# The two-dimensional Wigner crystal: bounds proved in Lean

## Problem

I want rigorous lower and upper bounds on the ground-state energy of the two-dimensional electron gas at a density low enough that it forms a Wigner crystal, in hartree per electron. There is one electron for each 60° rhombus of side 76.18 bohr, so the Wigner–Seitz radius is 40 bohr. You may not assume that the electrons form a lattice. The electrons are nonrelativistic, have spin 1/2 and repel as 1/r, and a rigid, uniform positive background makes the system neutral. The energy includes the background's own. The n² electrons move in a plane, and the background covers n × n cells of it, in the limit of large n.

## Result

The exact value is between -0.024558080 and -0.024424327. The bounds differ by 0.54% of the size of the lower one.

## The claim in Lean 4

```lean
import Mathlib

open MeasureTheory

abbrev Space := EuclideanSpace ℝ (Fin 2)

/-- `ψ` is a normalised state of `N` electrons, of which the first `up` have spin up. -/
def IsState (N up : ℕ) (ψ : (Fin N → Space) → ℝ) : Prop :=
  ContDiff ℝ (⊤ : ℕ∞) ψ ∧ HasCompactSupport ψ ∧
    (∀ i j : Fin N, i ≠ j → (i.val < up ↔ j.val < up) → ∀ x, ψ (x ∘ Equiv.swap i j) = -ψ x) ∧
    ∫ x, ψ x ^ 2 = 1

noncomputable def kinetic {N : ℕ} (ψ : (Fin N → Space) → ℝ) : ℝ :=
  1 / 2 * ∫ x, ∑ i, ∑ k, fderiv ℝ ψ x (Pi.single i (EuclideanSpace.single k 1)) ^ 2

/-- The mean energy of `ψ`, if particles at `x` have the potential energy `V x`. -/
noncomputable def energy {N : ℕ} (V ψ : (Fin N → Space) → ℝ) : ℝ :=
  kinetic ψ + ∫ x, V x * ψ x ^ 2

/-- The edges of a cell, which has one electron and a unit of uniform positive charge. -/
noncomputable def edge : Fin 2 → Space :=
  ![!₂[76.18, 0], !₂[38.09, 38.09 * √3]]

/-- The electric potential at `r` of the positive charge in `n` cells along each edge. -/
noncomputable def background (n : ℕ) (r : Space) : ℝ :=
  ∫ t in Set.Icc (0 : Fin 2 → ℝ) (fun _ => n), 1 / ‖r - ∑ k, t k • edge k‖

/-- The Coulomb energy of electrons at `x` and of that positive charge. -/
noncomputable def coulomb {N : ℕ} (n : ℕ) (x : Fin N → Space) : ℝ :=
  (∑ i, ∑ j ∈ Finset.Iio i, 1 / ‖x i - x j‖) - (∑ i, background n (x i)) +
    (∫ t in Set.Icc (0 : Fin 2 → ℝ) (fun _ => n), background n (∑ k, t k • edge k)) / 2

/-- At every large enough size, every state's energy per electron is at least `bound`. -/
def Claim (bound : ℝ) : Prop :=
  ∀ᶠ n : ℕ in Filter.atTop, ∀ ψ, IsState (n ^ 2) (n ^ 2 / 2) ψ →
    n ^ 2 * bound ≤ energy (coulomb n) ψ
```

## Numerical facts

The proof assumes some finite numerical facts, as the proposition `Facts`, with their definitions in the namespace `Numerics`. They were checked in ball arithmetic by a generated program, which isn't shown.

## Proof

Comments that start with `-->` or `/->` are Lean's own output: what is new in the first goal and its hypotheses before the next tactic, apart from very long entries. In them, … is a subterm that hasn't changed since that goal or hypothesis was last shown.

``````lean
/-!
# The energy of the electron gas, from the Riccati equation of its ground state

Let `ψ > 0` be the unknown ground state in the potential `W`, and put `v = ∇ log ψ`. The energy is
the mean of `|v|² / 2 + W`. We treat `v` and its derivatives as variables, and add *rules*, which
are polynomials in them whose means are at most zero in every ground state. If the sum is a constant
plus squares, then that constant is a lower bound.

## A first reading

Five sections have the whole idea, in about 700 lines. Each starts with `section` and its name.

1. `Ground.Ensemble`: what a ground state is, and the three things that we know about it.
2. `Ground.Examples`: small certificates, made by hand.
3. `Ground.Certificate`: the method, for any potential.
4. `Ground.Theorem`: **the theorem** for the electron gas, from which `main` follows.
5. `Calculus.GasFacts`: why our data are a certificate in the sense of that theorem.

After those, `Ground.FirstBound` has a whole certificate for the gas that is short enough to read.
Most of the rest of the lower bound shows that the checker's computations mean what they should.
Each part starts by saying what it is for, and the glossary below has the words that we invented.

| in `paper.md`                                    | here                                    |
|--------------------------------------------------|-----------------------------------------|
| `W`, `v` and `2 L`                               | `jellium`, `drift`, `generator`         |
| `A` and higher derivatives; `f` and other marks  | `logJet`; `mark`                        |
| parts (1), and Riccati's equation (2)            | `Ensemble.parts`, `GroundState.riccati` |
| the sum rule (3), and Cramér and Rao's bound (4) | `mean_sum_hessian_sq`, `cramer_rao`     |
| nobody is crowded (6)                            | `IsJumpGain.crowding`                   |
| there is a ground state                          | `GroundState.nonempty`                  |
| the edge doesn't matter                          | `HasCertificate.gasAtLeast`             |
| waves and stars                                  | `sum_form_bond_nonneg`, `star_nonneg`   |
| **the theorem**                                  | `HasCertificate.allStatesAtLeast`       |
| checking the identity                            | `LedgerFacts.total_eq_zero`             |
| checking the pairs and waves                     | `SheetFacts.psd_sheetValue`             |
| checking the triangles                           | `TripleFacts.lemmasHold`                |

## The upper bound

It begins at `Crystal.Form`, after all of the lower bound, and shares only Part 1 and
`Crystal.Poisson` with it. We start from a crystal of distinguishable particles. Gentle measurements
tell them apart, after which they can be antisymmetrised for free: `IsCrystalState.energyBelow`.
Its displacements are polynomials in white noise. Any guess at the inverse of that map bounds the
kinetic energy (`isFlow_of_push`), and their products are finite sums over Wick's diagrams
(`jet_mkDerivation`).

## Contents

### Part 1. The electron gas

* `Basic`: The electron gas in any dimension, with any cell
* `Coulomb.Container`: The background as a measure
* `Coulomb.Energy`: The jellium energy of a general pair kernel
* `Coulomb.Spectrum`: Kernels of positive type
* `Coulomb.Ewald`: Ewald's split of the Coulomb kernel
* `Coulomb.Bulk`: Integrable kernels see only the bulk
* `Coulomb.Confinement`: The background confines the electrons

### Part 2. Barta's inequality

* `Barta.WeakDeriv`: Integration by parts for rough functions
* `Barta.Inequality`: Barta's inequality for rough vector fields

### Part 3. The ground state as a random field

* `Ground.Tame`: Functions whose derivatives are all bounded
* `Ground.Observable`: The algebra of observables
* `Ground.Ensemble`: What is special about a ground state
* `Ground.Examples`: Certificates by hand
* `Ground.Resolvent`: The maximum principle and the resolvent
* `Ground.Estimates`: Uniform bounds on the drift
* `Ground.Hemisphere`: The projection of space onto a hemisphere
* `Ground.Existence`: Every tame potential has a ground state
* `Ground.Particles`: Many particles

### Part 4. Certificates, and the theorem

* `Ground.Certificate`: Certificates
* `Ground.Gas`: Jellium with a smooth interaction
* `Ground.Softening`: Softening the Coulomb kernel
* `Ground.Crowding`: Nobody is crowded
* `Ground.Sample`: Large samples
* `Ground.Theorem`: The theorem behind the lower bound
* `Ground.Family`: Integrating certificates
* `Ground.FirstBound`: A first certificate for the gas

### Part 5. Kernels in the plane

* `Crystal.Poisson`: The Poisson kernel in the plane
* `Calculus.Wirtinger`: Complex observables
* `Calculus.Form`: Quadratic forms of complex variables with spins
* `Calculus.Kernel`: Algebraic kernels in the plane
* `Calculus.Fourier`: The Fourier transforms of the modes

### Part 6. The rules in the plane

* `Calculus.Roots`: Sums over particles as averages over labels
* `Calculus.Bond`: Kernels between charges
* `Calculus.Jets`: The derivatives of `log ψ`
* `Calculus.Laws`: The three rules, in complex notation
* `Calculus.Edge`: The energy of a sample, and its edge
* `Calculus.Interaction`: The softened interaction and the jumps

### Part 7. Matrices that are positive everywhere

* `Calculus.Taylor`: Matrices that are nearly polynomials
* `Calculus.Korovkin`: Control points
* `Calculus.Profile`: Kernels as trigonometric polynomials
* `Calculus.Jacobi`: Kernels whose derivatives have three terms
* `Triangle.Ellipse`: Bernstein's ellipses
* `Triangle.Chebyshev`: Interpolation at Chebyshev's nodes
* `Triangle.Chart`: Three cubes that hold all triangles

### Part 8. Reading the steps of the certificate

* `Calculus.NodeFacts`: Polynomials, as the checker expands them
* `Calculus.ArmFacts`: Arms
* `Calculus.LineFacts`: Kernels of three charges
* `Calculus.AtomFacts`: What the atoms mean
* `Calculus.FormulaFacts`: What the formulas mean
* `Calculus.ForkFacts`: Forks in the long identity
* `Calculus.ProfileFacts`: Products of kernels
* `Calculus.SheetFacts`: Positive matrices of one variable
* `Calculus.MatrixFacts`: Positive matrices of kernels
* `Calculus.StarFacts`: Stars
* `Calculus.EquationFacts`: Parts, Riccati's equations and definitions
* `Calculus.SquareFacts`: Terms that are never negative
* `Calculus.CrowdingFacts`: The limit on crowding
* `Calculus.GasFacts`: The data are a certificate

### Part 9. Reading the certificate on triangles

* `Triangle.FixedFacts`: Fixed-point arithmetic
* `Triangle.GramFacts`: Cholesky's factorisation, in integers
* `Triangle.CombFacts`: A matrix of cosine series is positive if its control matrices are
* `Triangle.CubeFacts`: A matrix of Chebyshev series is positive on the cube
* `Triangle.ShearFacts`: Shears
* `Triangle.View`: The matrix of a lemma, in a chart
* `Triangle.ViewFacts`: The real matrices are the forms of the lemmas
* `Triangle.TreeFacts`: Slabs are trees
* `Triangle.Rectangle`: Arithmetic with rectangles of complex numbers
* `Triangle.ChartFacts`: Where the sides and angles go, when a coordinate becomes complex
* `Triangle.SheafFacts`: The size of one term on an ellipse
* `Triangle.CircuitFacts`: The parts at one node, in fixed point
* `Triangle.MeshFacts`: From the nodes to the coefficients
* `Triangle.Proxy`: Polynomials in place of the curves
* `Triangle.Shelves`: What the test of a patch says
* `Triangle.PatchFacts`: The matrices are positive on all triangles
* `Calculus.TripleFacts`: Lemmas about three electrons

### Part 10. Pauli's principle in a trial state

* `Crystal.Form`: Operator inequalities for labelled particles
* `Crystal.Spin`: Every multiplet has a member without magnetisation
* `Crystal.Antisymmetry`: Particles that can be told apart need no statistics
* `Crystal.Variational`: The variational principle for random configurations
* `Crystal.Measurement`: Gentle measurements of position
* `Crystal.Singular`: The Coulomb singularity is harmless on average
* `Crystal.Deletion`: From labelled particles to electrons, by measuring and discarding
* `Crystal.Test`: Tests
* `Crystal.Localisation`: Two ways to derive an operator inequality
* `Crystal.Spotting`: Spotting a particle
* `Crystal.Loose`: Freeing one electron from Pauli's principle gains a bounded energy

### Part 11. The upper bound from an infinite crystal

* `Crystal.Lattice`: Counting the sites of a crystal
* `Crystal.Theta`: A wide Gaussian doesn't see the lattice
* `Crystal.Screening`: Any lattice can fill any container
* `Crystal.MeanField`: The electrostatics of a smeared crystal
* `Crystal.Charges`: A crystal of random charges
* `Crystal.State`: Trial states of an infinite crystal
* `Crystal.Limit`: The upper bound from a crystal of labelled particles
* `Crystal.Bound`: The potential energy in terms of the undisturbed trial state
* `Crystal.LooseBound`: The upper bound with loose particles
* `Crystal.Box`: Boxes of sites
* `Crystal.Cavity`: The potential in a cavity of the crystal
* `Crystal.Corners`: Excluding exchanges at their lowest step

### Part 12. Normal variables

* `Crystal.Normal`: Normal variables, and integration by parts

### Part 13. The anharmonic crystal

* `Flow.Mean`: Polynomials in independent standard normal variables
* `Flow.Jet`: The jets of a polynomial in normal variables
* `Flow.Diagram`: Parseval's identity
* `Flow.Divergence`: Divergences
* `Flow.Product`: The jets of a product
* `Flow.Noise`: The algebraic mean is an integral
* `Flow.Symmetry`: Symmetries of polynomials in the noise of a lattice
* `Flow.Field`: A polynomial of the noise as a trial state
* `Flow.Kinetic`: The kinetic energy of a flow, without inverting it
* `Flow.Covariance`: The point group's action on a flow
* `Flow.Push`: The push
* `Flow.Nelson`: A sixth moment from a fourth
* `Flow.Given`: Conditional means
* `Flow.Cells`: Conditional moments, cell by cell
* `Flow.Smear`: Averaging over the independent noise
* `Flow.Isotropy`: Moments of one displacement
* `Flow.Bond`: Two symmetries of a bond

### Part 14. Infinitely many inequalities from finitely many

* `Flow.Majorant`: Three bounds for checking a polynomial majorant

### Part 15. Means of large polynomials

* `Flow.Dictionary`: Dictionaries of monomials
* `Flow.Tilt`: Taylor's expansion of a tilt
* `Flow.Block`: Majorants of products, block by block
* `Flow.Sorted`: Sums over monomials, in decreasing order
* `Flow.Series`: Polynomial functions of two variables
* `Flow.Quartet`: The mean of a product of four

### Part 16. Reading the upper bound's certificate

* `Crystal.LatticeFacts`: The crystal's lattice from its certificate
* `Crystal.CavityFacts`: The cavity's potential from its certificate
* `Crystal.CornerFacts`: The tests of corners from their certificate
* `Crystal.LooseFacts`: The upper bound with loose particles from its certificate

### Part 17. Reading the anharmonic crystal's certificate

* `Flow.SymmetryFacts`: The symmetries and their orbits from their certificate
* `Flow.CapFacts`: Polynomial majorants from their certificate
* `Flow.ProbeFacts`: The probes from their certificate
* `Flow.SexticFacts`: Sixth moments, given `z`
* `Flow.CellFacts`: Bounds on means from their certificate
* `Flow.UpperFacts`: The upper bound from a polynomial flow

### Part 18. Computing the anharmonic crystal's first two moments

* `Flow.GraphFacts`: The certificate's sparse rows
* `Flow.DictionaryFacts`: The dictionaries from their certificate
* `Flow.FlowFacts`: The flow and its push from their certificate
* `Flow.LegFacts`: The Taylor coefficients of the probes from their certificate
* `Flow.FoldFacts`: Folding a symmetric sum over monomials
* `Flow.MirrorFacts`: The symmetries of a probe
* `Flow.Span`: Two searches by bisection
* `Flow.Wide`: Numbers with a fixed point
* `Flow.RoughFacts`: The derivatives of the legs, in whole numbers
* `Flow.SecondFacts`: The first two moments of the probes from their certificate

### Part 19. Computing its third moments and its kinetic energy

* `Flow.UnionFacts`: The first few probes, each on one dictionary
* `Flow.Tally`: Intervals in one machine word
* `Flow.FieldFacts`: The fields that the certificate multiplies
* `Flow.LineFacts`: The lines between two fields, from their certificate
* `Flow.ProductFacts`: The Hermite coefficients of a product, from their certificate
* `Flow.ThirdFacts`: The third moments of the probes from their certificate
* `Flow.PushFacts`: The divergence from its certificate
* `Flow.ShapeFacts`: One term for each shape
* `Flow.HashFacts`: The weight of a shape, from its certificate
* `Flow.Mask`: Splits and blocks as sums over masks
* `Flow.LaneFacts`: Two dot products in one machine word
* `Flow.HandFacts`: The splits of a whole block
* `Flow.BlockFacts`: The mean square of the divergence, block by block
* `Flow.SplitFacts`: The first split of a pattern
* `Flow.KineticFacts`: The kinetic energy from its certificate

### Part 20. Computing its fourth moments

* `Flow.NoteFacts`: A probe's variables, ranked
* `Flow.ToneFacts`: A dictionary without hash tables
* `Flow.VoiceFacts`: The polynomials that the certificate squares
* `Flow.DuetFacts`: The square of a voice, from the certificate
* `Flow.Grade`: The diagrams of one chord
* `Flow.MotifFacts`: Motifs
* `Flow.FourthFacts`: The fourth moments from their certificate
* `Flow.ChordFacts`: The chords of the probe of order 4
* `Flow.Column`: Dot products of tallies
* `Flow.QuartetFacts`: All the moments of the probe of order 4
* `Flow.BatchFacts`: The errors of the quartets
* `Flow.StateFacts`: All that the certificate shows about the state

## Glossary

* **alarm** (`Crystal.Test`): a bound on the chance that a test fails.
* **alias** (`Calculus.Korovkin`): a higher term that agrees with a lower one at the controls.
* **allowance** (`Triangle.PatchFacts`): what the diagonal gives up, to pay for all errors.
* **ambient** (`Ground.Gas`): a kernel between one electron and the whole background.
* **appeal** (`Crystal.LooseBound`): a second test, for two neighbours that may be out of order.
* **arm** (`Calculus.ArmFacts`): one of a family of kernels that is closed under derivatives.
* **atom** (`Calculus.AtomFacts`): a variable of the derivation's polynomials.
* **bar** (`Flow.ToneFacts`): the place of one slot in a stave.
* **base** (`Triangle.Chart`): one of three numbers whose powers give the decay on large triangles.
* **batch** (`Flow.QuartetFacts`): some chords, whose duets the checker keeps at one time.
* **bias** (`Flow.LaneFacts`): what keeps a lane positive. It also bounds the lane's error.
* **blend** (`Triangle.CircuitFacts`): a twist times some curves, which many views share.
* **block** (`Flow.Block`): the monomials that have one pattern. Their jets form a tensor.
* **bond** (`Calculus.Bond`): a kernel, evaluated on the separation of two charges.
* **bond** (`Crystal.Bound`): the vector between the particles of two sites.
* **bough** (`Triangle.CircuitFacts`): the list of twigs that three views share.
* **box** (`Calculus.LineFacts`): the terms of a line in which both arms have fixed spins.
* **bud** (`Triangle.View`): the place of a group in a view. Two of them make a twig.
* **bulk** (`Calculus.Edge`): said of an inequality that holds apart from an error of the edge.
* **call** (`Flow.CellFacts`): a multiple of a moment, which pays for leading terms of many caps.
* **cap** (`Flow.CapFacts`): a polynomial above the smeared repulsion, or above the cost of a test.
* **card** (`Triangle.CircuitFacts`): four indices in one number, which is quicker to look up.
* **cavity** (`Crystal.Cavity`): the nearby sites, beyond which only the mean charge counts.
* **cell** (`Flow.Cells`): a rectangle of values of two linear forms. It is not the lattice's.
* **certificate** (`Ground.Certificate`): rules that make the energy at least a constant everywhere.
* **channel** (`Calculus.StarFacts`): a kind of summand in a star.
* **charge** (`Calculus.Roots`): an electron, or else the whole background.
* **chart** (`Triangle.Chart`): one of three cubes of coordinates that hold all triangles.
* **chord** (`Flow.Quartet`): the monomial of the lines between the two duets of a diagram.
* **code** (`Flow.Wide`): a number that is rounded so far that two fit in a machine word.
* **column** (`Flow.Column`): one Taylor coefficient of a duet, for all the chords of a batch.
* **comb** (`Triangle.CombFacts`): the control points along one axis of a cube.
* **container** (`Coulomb.Container`): the region that the background fills. It has no wall.
* **control point** (`Calculus.Korovkin`): one of a few values of which a polynomial is an average.
* **crowding** (`Ground.Crowding`): the density around an electron, which `GroundState.jump` limits.
* **cube** (`Triangle.CubeFacts`): the Chebyshev series of one lemma's matrix, on one patch.
* **cursor** (`Flow.DictionaryFacts`): a number that spells a monomial, from its highest variable.
* **curve** (`Triangle.View`): a kernel without its phase, as a function of one side.
* **debt** (`Triangle.CubeFacts`): what a row's diagonal entry must spare, to cover its errors.
* **depth** (`Triangle.Ellipse`): the size `τ` of the ellipse with the semiaxes `cosh τ`, `sinh τ`.
* **diagonal** (`Calculus.ProfileFacts`): a line that has only two different charges.
* **dictionary** (`Flow.Dictionary`): a numbered list of monomials in the noise near a site.
* **drift** (`Ground.Ensemble`): `∇ψ / ψ`, which the paper calls the velocity.
* **duet** (`Flow.Quartet`): two of a diagram's four vertices, with the lines between them.
* **ear** (`Triangle.SheafFacts`): a term of a view, without its weight.
* **ensemble** (`Ground.Ensemble`): a mean and a drift, tied together by integration by parts.
* **feature** (`Calculus.Form`): an observable that is one of the variables of a quadratic form.
* **feed** (`Triangle.View`): a view that adds to a part, with a factor.
* **field** (`Ground.Gas`): the sum of a kernel between one electron and all the other charges.
* **field** (`Flow.FieldFacts`): a polynomial for each variable of the noise, which is its *head*.
* **fine** (`Crystal.LooseBound`): a bound on the recoil from a test, plus the price of its failure.
* **floor** (`Ground.Ensemble`): a number below the local energy of some drift, so a lower bound.
* **flow** (`Flow.Field`): the polynomial map from the noise to the displacements.
* **fold** (`Flow.FoldFacts`): the symmetries of a bond, which spare us most terms of a sum.
* **fork** (`Calculus.LineFacts`): a line with some derivatives on each arm.
* **frame** (`Flow.Noise`): some orthonormal linear forms in the noise.
* **grade** (`Flow.Grade`): a condition on how rare a duet's lines are, compared with its chord.
* **grade** (`Calculus.ProfileFacts`): one of four numbers for a profile's spin, order and degree.
* **grain** (`Triangle.SheafFacts`): the unit to which we round up the sizes of an ear's factor.
* **group** (`Triangle.View`): the terms of a tree that have the same spins and decay.
* **hand** (`Flow.Mask`): the variables that one factor gets in a split.
* **height** (`Ground.Hemisphere`): the function `1 / √(1 + r ^ 2)`, which we also call `c`.
* **height** (`Triangle.Proxy`): the number by which we divide a curve, to keep it below one.
* **hop** (`Flow.ToneFacts`): the step from a tone to its product with one note.
* **jet** (`Calculus.Kernel`): a derivative of any order, or later the places at which it is taken.
* **jet** (`Flow.Jet`): the mean of a derivative of a polynomial, which gives a Hermite coefficient.
* **job** (`Flow.CellFacts`): a bound on one mean, of a bond's repulsion or of a test's cost.
* **jump** (`Ground.Crowding`): the random displacement of one electron that limits its crowding.
* **kernel** (`Coulomb.Energy`): a function of the separation of two charges.
* **kick** (`Crystal.Test`): a bound on the recoil from one test.
* **lane** (`Flow.LaneFacts`): half of a machine word, which holds a sum of its own.
* **lead** (`Flow.Push`): a polynomial whose gradient multiplies the push in the divergence.
* **lead** (`Triangle.ViewFacts`): a slab in one order, with a real or imaginary part of each row.
* **leaf** (`Calculus.ProfileFacts`): a derivative of one named kernel.
* **leash** (`Crystal.LooseBound`): the test that a particle is near its site.
* **ledger** (`Calculus.NodeFacts`): the long identity that adds up the steps of a certificate.
* **leg** (`Flow.LegFacts`): what one site contributes to a probe.
* **lemma** (`Calculus.FormulaFacts`): an inequality on three electrons that a certificate quotes.
* **level** (`Flow.Dictionary`): the monomials that a derivative of some order can have.
* **level** (`Calculus.FormulaFacts`): the number of roots that a step starts with.
* **line** (`Calculus.LineFacts`): a sum of products of two arms that share one end.
* **line** (`Flow.LineFacts`): a variable by which a diagram differentiates both of its factors.
* **load** (`Triangle.Proxy`): the number by which we divide a view, to keep it below one.
* **loose** (`Crystal.Deletion`): said of a particle that the tests have not told from the others.
* **majorant** (`Flow.Block`): a polynomial whose jets bound the norms of another's blocks.
* **majorant** (`Flow.Majorant`): a polynomial that lies above a function.
* **mark** (`Calculus.AtomFacts`): a sum over one electron's neighbours, like its potential energy.
* **mask** (`Flow.Mask`): a bit for each factor of a monomial, which picks its hand or its axis.
* **mesh** (`Triangle.MeshFacts`): the grid of Chebyshev's nodes on which a tier is evaluated.
* **mild** (`Triangle.Ellipse`): tame, but with a bound only on the mean around the ellipse.
* **mirror** (`Calculus.Jets`): the complex conjugate, which is how a reflection acts.
* **mode** (`Calculus.Kernel`): one of the basic functions of which kernels are combined.
* **motif** (`Flow.MotifFacts`): the pattern of a chord, from its rarest slot down.
* **move** (`Calculus.AtomFacts`): a renaming of the roots, with or without conjugation.
* **node** (`Calculus.NodeFacts`): the natural number that stands for an expression.
* **node** (`Triangle.Chebyshev`): a point at which we interpolate.
* **noise** (`Flow.Field`): the normal variables, or just their part `s ξ` that is added last.
* **noise** (`Triangle.CircuitFacts`): the error of rounding in fixed point.
* **note** (`Flow.NoteFacts`): a variable of the noise, numbered from the commonest to the rarest.
* **observable** (`Ground.Observable`): a smooth function whose derivatives are all bounded.
* **order** (`Calculus.Form`): a kernel of order `n` decays like `r ^ (-n / 2)`, or faster.
* **order** (`Triangle.View`): one of the six ways to number the corners of a triangle.
* **pane** (`Triangle.ChartFacts`): a piece of a side's range, on which we expand its curves anew.
* **part** (`Triangle.View`): an entry of the real matrix of a lemma.
* **patch** (`Triangle.ChartFacts`): a box in a chart.
* **pattern** (`Flow.Block`): a monomial whose variables have forgotten their axes.
* **peg** (`Calculus.ArmFacts`): a distance at which the checker evaluates every kernel.
* **pile** (`Triangle.View`): the children of some parents, listed end to end.
* **place** (`Calculus.Jets`): a charge at which to differentiate, by `z` or by its conjugate.
* **position** (`Triangle.ChartFacts`): where a side lies in its range on a patch, from `-1` to `1`.
* **price** (`Crystal.Deletion`): the energy that we pay for each loose particle.
* **price** (`Triangle.GramFacts`): a weight that says how two rows share the debt for their entry.
* **probe** (`Flow.ProbeFacts`): two linear functions of the displacements, such as a bond.
* **profile** (`Calculus.Profile`): a kernel along a ray, as a trigonometric polynomial.
* **profile** (`Flow.CapFacts`): the repulsion or the cost of a test, as a function to be capped.
* **proxy** (`Triangle.Proxy`): polynomials and rounded weights, in place of the exact ones.
* **psd** (`Calculus.Form`): the checker's statement that a real matrix is positive semidefinite.
* **push** (`Flow.Push`): a guess at the velocity of the noise that moves each particle by its `ξ`.
* **quartet** (`Flow.Quartet`): a diagram with four vertices.
* **ray** (`Triangle.CubeFacts`): what is left of a cube at a control point of two of its axes.
* **recoil** (`Crystal.Measurement`): the kinetic energy that a measurement adds.
* **rim** (`Triangle.Ellipse`): the boundary of one of Bernstein's ellipses.
* **root** (`Calculus.Roots`): a label on a random electron, or on the background.
* **row** (`Calculus.MatrixFacts`): a feature, as the index of a matrix.
* **rule** (`Ground.Certificate`): an expression whose mean is at most zero in every ground state.
* **run** (`Triangle.View`): the consecutive curves that a group has on one side.
* **sample** (`Ground.Sample`): a finite, neutral piece of the gas.
* **seed** (`Calculus.Kernel`): the power of `√c` from which a family of modes starts.
* **seed** (`Flow.FlowFacts`): the polynomial in the data, whose images add up to the state.
* **sextic** (`Flow.SexticFacts`): a sixth power in a cap, for which its own cell pays.
* **sheaf** (`Triangle.SheafFacts`): the ears that have one stem and the same two runs of curves.
* **shear** (`Triangle.ShearFacts`): adding other rows to a matrix's first. It is no cage's shear.
* **sheet** (`Calculus.SheetFacts`): a real, rescaled block of a matrix that must be positive.
* **shelf** (`Triangle.Shelves`): the words of one layer of the circuit, at one spot.
* **skew** (`Flow.Bond`): the cubic term of a long bond's repulsion, whose mean nearly vanishes.
* **slab** (`Calculus.TripleFacts`): a coefficient that depends on the shape of a triangle.
* **slot** (`Flow.Block`): a group of variables, such as the components of a vector of the noise.
* **slot** (`Triangle.View`): a product of two curves, for which a group has one weight.
* **span** (`Calculus.SheetFacts`): an interval on which all the terms of the sheets are expanded.
* **spectator** (`Calculus.Form`): a further electron, at which we only differentiate.
* **spectrum** (`Coulomb.Spectrum`): the Fourier transform, divided by `(2 * π) ^ d`.
* **spin** (`Calculus.Form`): how fast a variable turns with the plane. It is not the electron's.
* **split** (`Flow.Product`): a way to deal out the variables of a monomial to two factors.
* **spot** (`Triangle.Shelves`): a node of any of the meshes.
* **star** (`Calculus.StarFacts`): a positive form in sums over the neighbours of one electron.
* **stave** (`Flow.ToneFacts`): the array of a tone's hops.
* **stem** (`Triangle.SheafFacts`): an ear without its near and far curves.
* **step** (`Calculus.GasFacts`): one term of the long identity, such as a rule or a square.
* **strand** (`Triangle.CircuitFacts`): the sum that multiplies one curve of a twig.
* **stray** (`Coulomb.Confinement`): said of an electron outside the container, or near its edge.
* **stretch** (`Flow.Nelson`): to multiply the Hermite terms of degree `n` by `r ^ n`.
* **strip** (`Calculus.SheetFacts`): the terms of one entry of a sheet.
* **survey** (`Flow.BlockFacts`): a sum over the blocks of a product, exact only for the large ones.
* **tally** (`Flow.Tally`): an interval, packed into one whole number.
* **tame** (`Ground.Tame`): said of a family of functions with uniform bounds on each derivative.
* **tame** (`Triangle.Ellipse`): said of a function with a bounded continuation to an ellipse.
* **test** (`Crystal.Test`): a gentle measurement that either passes or fails.
* **test** (`Calculus.Laws`): any observable that multiplies an equation, like the paper's `P`.
* **thread** (`Calculus.LineFacts`): one of the forks that the checker adds into a line.
* **tie** (`Calculus.StarFacts`): a line that joins two channels in the square of a star.
* **tier** (`Triangle.CircuitFacts`): the piece of the circuit that has one mesh.
* **tile** (`Triangle.TreeFacts`): a term of a slab. In the search, it is the plan for a patch.
* **tilt** (`Flow.Mean`): a shift of the noise. In a mean it is an exponential weight, or *bias*.
* **toll** (`Crystal.Deletion`): the recoil from a measurement, plus the price of a loose outcome.
* **tone** (`Flow.ToneFacts`): a monomial in one Taylor coefficient of a voice.
* **top** (`Calculus.Jacobi`): the highest power of `c ^ 2` in a kernel.
* **total** (`Calculus.FormulaFacts`): the real part of an expression, averaged over the labels.
* **trait** (`Calculus.ProfileFacts`): one of four numbers for a kernel's spin, decay and top.
* **tree** (`Triangle.TreeFacts`): a slab without its rows, as a sum of products of curves.
* **twig** (`Triangle.CircuitFacts`): two groups with conjugate phases and the same far curves.
* **twist** (`Triangle.View`): a group's phase, times what is left of its decay.
* **view** (`Triangle.View`): a tree in one of the six orders.
* **voice** (`Flow.VoiceFacts`): one of the polynomials whose squares give all the duets.
* **walk** (`Crystal.Corners`): a list of sites whose particles replace each other.
* **warp** (`Triangle.ChartFacts`): a cubic change of one coordinate of a patch.
* **wave** (`Calculus.MatrixFacts`): a matrix of kernels with a positive Fourier transform.
* **wave** (`Crystal.Form`): a smooth function with compact support.
* **wide** (`Flow.Wide`): said of a number with a sign and 62 binary places.
* **word** (`Triangle.CircuitFacts`): a number in fixed point.
* **zone** (`Triangle.ChartFacts`): an arc of one axis's ellipse, times a third of each other axis.
* **zoom** (`Triangle.CircuitFacts`): the number by which we divide a part's feeds, to add them up.
-/

/-! # Part 1. The electron gas

The problem in any dimension and for any cell. The energy is linear in the interaction, so we can
cut `1 / r` into pieces. Those with a nonnegative Fourier transform cost only a self-energy, the
integrable ones see only the bulk, and the widest keep the electrons inside the background.
-/

section Basic

/-! # The electron gas in any dimension, with any cell

These are the definitions of `Problem.lean`, with the dimension `d`, the cell's edges `e` and the
number of up spins as parameters. `Claim` is `EnergyAtLeast edge (· / 2)` by definition.

Let `ε` be the lower limit of the ground-state energy per electron, as the size grows. Then
`EnergyAtLeast e up b` holds for every `b < ε`, and for no `b > ε`. So it states a lower bound, and
its negation an upper bound. -/

open MeasureTheory

namespace Jellium

/-- A point of `d`-dimensional space. -/
abbrev Point (d : ℕ) := EuclideanSpace ℝ (Fin d)

/-- The positions of `N` particles. -/
abbrev Config (d N : ℕ) := Fin N → Point d

variable {d N : ℕ}

/-- `ψ` is a normalised state of electrons, of which the first `up` have spin up. -/
def IsFermiState (up : ℕ) (ψ : Config d N → ℝ) : Prop :=
  ContDiff ℝ (⊤ : ℕ∞) ψ ∧ HasCompactSupport ψ ∧
    (∀ i j : Fin N, i ≠ j → (i.val < up ↔ j.val < up) → ∀ x, ψ (x ∘ Equiv.swap i j) = -ψ x) ∧
    ∫ x, ψ x ^ 2 = 1

/-- The mean kinetic energy of `ψ`. -/
noncomputable def kineticEnergy (ψ : Config d N → ℝ) : ℝ :=
  1 / 2 * ∫ x, ∑ i, ∑ k, fderiv ℝ ψ x (Pi.single i (EuclideanSpace.single k 1)) ^ 2

/-- The mean energy of `ψ`, if particles at `x` have the potential energy `V x`. -/
noncomputable def meanEnergy (V ψ : Config d N → ℝ) : ℝ :=
  kineticEnergy ψ + ∫ x, V x * ψ x ^ 2

/-- The electric potential at `r` of the positive charge in `n` cells along each edge. -/
noncomputable def backgroundPotential (e : Fin d → Point d) (n : ℕ) (r : Point d) : ℝ :=
  ∫ t in Set.Icc (0 : Fin d → ℝ) (fun _ => n), 1 / ‖r - ∑ k, t k • e k‖

/-- The Coulomb energy of electrons at `x` and of that positive charge. -/
noncomputable def coulombEnergy (e : Fin d → Point d) (n : ℕ) (x : Config d N) : ℝ :=
  (∑ i, ∑ j ∈ Finset.Iio i, 1 / ‖x i - x j‖) - (∑ i, backgroundPotential e n (x i)) +
    (∫ t in Set.Icc (0 : Fin d → ℝ) (fun _ => n), backgroundPotential e n (∑ k, t k • e k)) / 2

/-- At every large enough size, every state's energy per electron is at least `bound`.
Of `N` electrons, `up N` have spin up. -/
def EnergyAtLeast (e : Fin d → Point d) (up : ℕ → ℕ) (bound : ℝ) : Prop :=
  ∀ᶠ n : ℕ in Filter.atTop, ∀ ψ : Config d (n ^ d) → ℝ, IsFermiState (up (n ^ d)) ψ →
    n ^ d * bound ≤ meanEnergy (coulombEnergy e n) ψ

/-- The volume of a cell, which is the volume per electron. -/
noncomputable def cellVolume (e : Fin d → Point d) : ℝ :=
  |(Matrix.of fun k l => e k l).det|

end Jellium

end Basic

section Coulomb.Container

/-! # The background as a measure

The positive charge is Lebesgue measure on a parallelepiped, the `container`, divided by the volume
of a cell. As the container grows, all but a vanishing fraction of it lies far from its boundary. -/

open MeasureTheory Set Filter Metric Topology

namespace Jellium

variable {d : ℕ} {e : Fin d → Point d} {ρ : ℝ} {S : Set (Point d)}

/-- Charge of density `ρ` on the set `S`. -/
noncomputable def uniformCharge (ρ : ℝ) (S : Set (Point d)) : Measure (Point d) :=
  ENNReal.ofReal ρ • volume.restrict S

theorem integral_uniformCharge (hρ : 0 ≤ ρ) (f : Point d → ℝ) :
    ∫ y, f y ∂uniformCharge ρ S = ρ * ∫ y in S, f y := by
  simp [uniformCharge, hρ]

theorem integrable_uniformCharge {f : Point d → ℝ} (hf : IntegrableOn f S) :
    Integrable f (uniformCharge ρ S) :=
  Integrable.smul_measure hf ENNReal.ofReal_ne_top

theorem isFiniteMeasure_uniformCharge (ρ : ℝ) (hS : IsCompact S) :
    IsFiniteMeasure (uniformCharge ρ S) :=
  ⟨by simpa [uniformCharge] using ENNReal.mul_lt_top ENNReal.ofReal_lt_top hS.measure_lt_top⟩

/-! ## Coordinates along the edges -/

/-- The point with given coordinates along the edges of the cell. -/
noncomputable def cellMap (e : Fin d → Point d) : (Fin d → ℝ) →L[ℝ] Point d :=
  (Fintype.linearCombination ℝ e).toContinuousLinearMap

theorem cellMap_apply (e : Fin d → Point d) (t : Fin d → ℝ) : cellMap e t = ∑ k, t k • e k := rfl

theorem cellMap_eq_comp (e : Fin d → Point d) :
    ⇑(cellMap e) = WithLp.toLp 2 ∘ Matrix.toLin' (Matrix.of fun k l => e k l).transpose := by
  ext t l
  --> t : Fin d → ℝ;  l : Fin d  ⊢ ((cellMap e) t).ofLp l = ((WithLp.toLp 2 ∘ …) t).ofLp l
  simp [cellMap_apply, Matrix.mulVec, dotProduct, mul_comm]

theorem cellMap_injective (he : 0 < cellVolume e) : Function.Injective (cellMap e) := by
  rw [cellMap_eq_comp]
  --> ⊢ Function.Injective (WithLp.toLp 2 ∘ ⇑(Matrix.toLin' (Matrix.of fun k l => (e k).ofLp l).transpose))
  refine (WithLp.toLp_injective 2).comp (Matrix.mulVec_injective_iff_isUnit.2 ?_)
  --> ⊢ IsUnit (Matrix.of fun k l => (e k).ofLp l).transpose
  rw [Matrix.isUnit_iff_isUnit_det, Matrix.det_transpose]
  --> ⊢ IsUnit (Matrix.of fun k l => (e k).ofLp l).det
  exact (abs_pos.1 he).isUnit

/-- The edges of a cell of positive volume are a basis. -/
noncomputable def cellEquiv (he : 0 < cellVolume e) : (Fin d → ℝ) ≃L[ℝ] Point d :=
  ((cellMap e).linearEquivOfInjective (cellMap_injective he) (by simp)).toContinuousLinearEquiv

theorem measurableEmbedding_cellMap (he : 0 < cellVolume e) : MeasurableEmbedding (cellMap e) :=
  (cellEquiv he).toHomeomorph.measurableEmbedding

/-- The volume of a cell is the Jacobian of its coordinates. -/
theorem map_cellMap_volume (he : 0 < cellVolume e) :
    volume.map (cellMap e) = ENNReal.ofReal (cellVolume e)⁻¹ • volume := by
  rw [cellMap_eq_comp, ← Measure.map_map (by fun_prop)
    (LinearMap.continuous_of_finiteDimensional _).measurable,
    Real.map_matrix_volume_pi_eq_smul_volume_pi (by rw [Matrix.det_transpose]; /-> ⊢ (Matrix.of fun k l => (e k).ofLp l).det ≠ 0 -/ exact abs_pos.1 he),
    Measure.map_smul _ (by fun_prop), (PiLp.volume_preserving_toLp _).map_eq, Matrix.det_transpose,
    abs_inv]
  --> ⊢ ENNReal.ofReal |(Matrix.of fun k l => (e k).ofLp l).det|⁻¹ • volume = ENNReal.ofReal (cellVolume e)⁻¹ • volume
  rfl

/-- The change of variables from cell coordinates to space. -/
theorem setIntegral_comp_cellMap (he : 0 < cellVolume e) (s : Set (Fin d → ℝ)) (f : Point d → ℝ) :
    ∫ t in s, f (cellMap e t) = (cellVolume e)⁻¹ * ∫ y in cellMap e '' s, f y := by
  have := (measurableEmbedding_cellMap he).setIntegral_map (μ := volume) f (cellMap e '' s)
  --> this : ∫ (y : Point d) in ⇑(cellMap e) '' s, f y ∂Measure.map (⇑(cellMap e)) volume = ∫ (x : Fin d → ℝ) in ⇑(cellMap e) ⁻¹' ⇑(cellMap e) '' s, f ((cellMap e) x)
  simpa [map_cellMap_volume he, (cellMap_injective he).preimage_image, he.le] using this.symm

theorem volume_image_cellMap_cube (he : 0 < cellVolume e) {a b : ℝ} (hab : a ≤ b) :
    volume.real (cellMap e '' Icc (fun _ => a) fun _ => b) = cellVolume e * (b - a) ^ d := by
  have := setIntegral_comp_cellMap he (Icc (fun _ => a) fun _ => b) fun _ => 1
  --> this : ∫ (t : Fin d → ℝ) in Icc (fun x => a) fun x => b, 1 = (cellVolume e)⁻¹ * ∫ (y : Point d) in ⇑(cellMap e) '' Icc (fun x => a) fun x => b, 1
  rw [eq_inv_mul_iff_mul_eq₀ he.ne'] at this
  --> this : cellVolume e * … = …
  simpa [Measure.real, Real.volume_Icc_pi, hab] using this.symm

/-! ## The container -/

/-- The region with `n` cells along each edge, which the positive charge fills. -/
def container (e : Fin d → Point d) (n : ℕ) : Set (Point d) :=
  cellMap e '' Icc 0 fun _ => n

theorem isCompact_container (e : Fin d → Point d) (n : ℕ) : IsCompact (container e n) :=
  isCompact_Icc.image (cellMap e).continuous

theorem volume_container (he : 0 < cellVolume e) (n : ℕ) :
    volume.real (container e n) = cellVolume e * n ^ d :=
  (volume_image_cellMap_cube he n.cast_nonneg).trans (by simp)

/-- The positive charge in `n` cells along each edge. -/
noncomputable abbrev backgroundCharge (e : Fin d → Point d) (n : ℕ) : Measure (Point d) :=
  uniformCharge (cellVolume e)⁻¹ (container e n)

instance isFiniteMeasure_backgroundCharge (e : Fin d → Point d) (n : ℕ) :
    IsFiniteMeasure (backgroundCharge e n) :=
  isFiniteMeasure_uniformCharge _ (isCompact_container e n)

/-- The integrals in `coulombEnergy` are integrals over the background's charge. -/
theorem integral_backgroundCharge (he : 0 < cellVolume e) (n : ℕ) (f : Point d → ℝ) :
    ∫ y, f y ∂backgroundCharge e n =
      ∫ t in Icc (0 : Fin d → ℝ) (fun _ => n), f (∑ k, t k • e k) :=
  (integral_uniformCharge (by positivity) f).trans (setIntegral_comp_cellMap he _ f).symm

/-- A large container has a core that keeps the distance `D` from its boundary, and yet holds all
but the fraction `δ` of its volume. -/
theorem eventually_exists_core (he : 0 < cellVolume e) (D : ℝ) {δ : ℝ} (hδ : 0 < δ) :
    ∀ᶠ n : ℕ in atTop, ∃ S ⊆ container e n, IsCompact S ∧ (∀ y ∈ S, ball y D ⊆ container e n) ∧
      cellVolume e * ((1 - δ) * n ^ d) ≤ volume.real S := by
  -- A step of length `D` changes each coordinate by at most `c`, so we trim that off each face.
  obtain ⟨K, hK⟩ : ∃ K, AntilipschitzWith K (cellEquiv he) := ⟨_, (cellEquiv he).antilipschitzWith⟩
  set c := K * |D|
  have hc : 0 ≤ c := by positivity
  have lim := ((tendsto_const_div_atTop_nhds_zero_nat (2 * c)).const_sub 1).pow d
  --> lim : Tendsto (fun x => (1 - 2 * c / ↑x) ^ d) atTop (𝓝 ((1 - 0) ^ d))
  filter_upwards [lim.eventually_const_le (u := 1 - δ) (by simpa),
    tendsto_natCast_atTop_atTop.eventually_gt_atTop (2 * c)] with n hδn hn
  --> n : ℕ;  hδn : 1 - δ ≤ (1 - 2 * c / ↑n) ^ d;  hn : 2 * c < ↑n
  refine ⟨cellMap e '' Icc (fun _ => c) fun _ => n - c,
    image_mono (Icc_subset_Icc (fun _ => hc) fun _ => sub_le_self _ hc),
    isCompact_Icc.image (cellMap e).continuous, ?_, ?_⟩
  --> ⊢ ∀ y ∈ ⇑(cellMap e) '' Icc (fun x => c) fun x => ↑n - c, ball y D ⊆ container e n
  · rintro _ ⟨t, ht, rfl⟩ z hz
    --> t : Fin d → ℝ;  ht : t ∈ Icc (fun x => c) fun x => ↑n - c;  z : Point d
    --> hz : z ∈ ball ((cellMap e) t) D  ⊢ z ∈ container e n
    obtain ⟨s, rfl⟩ := (cellEquiv he).surjective z
    --> s : Fin d → ℝ;  hz : (cellEquiv he) s ∈ ball ((cellMap e) t) D  ⊢ (cellEquiv he) s ∈ container e n
    have near (k) : |s k - t k| ≤ c := (dist_le_pi_dist s t k).trans <|
      (hK.le_mul_dist s t).trans (mul_le_mul_of_nonneg_left (le_abs.2 (.inl (le_of_lt hz))) K.2)
    exact ⟨s, ⟨fun k => show 0 ≤ s k by linarith [ht.1 k, (abs_le.1 (near k)).1],
      fun k => by linarith [ht.2 k, (abs_le.1 (near k)).2]⟩, rfl⟩
  --> ⊢ cellVolume e * ((1 - δ) * ↑n ^ d) ≤ volume.real (⇑(cellMap e) '' Icc (fun x => c) fun x => ↑n - c)
  · have : (0 : ℝ) < n := by linarith
    rw [volume_image_cellMap_cube he (by linarith),
      show n - c - c = (1 - 2 * c / n) * n by field_simp; ring, mul_pow]
    --> ⊢ cellVolume e * ((1 - δ) * ↑n ^ d) ≤ cellVolume e * ((1 - 2 * c / ↑n) ^ d * ↑n ^ d)
    gcongr

end Jellium

end Coulomb.Container

section Coulomb.Energy

/-! # The jellium energy of a general pair kernel

`jelliumEnergy v ν x` is the energy of electrons at `x` and a positive charge `ν`, if unit charges
interact through `v`. It is linear in `v`, so the Coulomb kernel can be cut into pieces that are
estimated in different ways. Every integral converges as long as `v` is locally integrable. -/

open MeasureTheory Set Filter Metric
open scoped Pointwise

namespace Jellium

variable {d N : ℕ} {e : Fin d → Point d} {ρ : ℝ} {S : Set (Point d)} {v w : Point d → ℝ}

/-- The Coulomb interaction. -/
noncomputable def coulombKernel (r : Point d) : ℝ := 1 / ‖r‖

/-- The energy of particles at `x` that interact through `v`. -/
noncomputable def pairEnergy (v : Point d → ℝ) (x : Config d N) : ℝ :=
  ∑ i, ∑ j ∈ Finset.Iio i, v (x i - x j)

/-- The potential of the charge `ν` at `r`. -/
noncomputable def chargePotential (v : Point d → ℝ) (ν : Measure (Point d)) (r : Point d) : ℝ :=
  ∫ y, v (r - y) ∂ν

/-- The energy of the charge `μ` in the potential of the charge `ν`. -/
noncomputable def mutualEnergy (v : Point d → ℝ) (μ ν : Measure (Point d)) : ℝ :=
  ∫ r, chargePotential v ν r ∂μ

/-- The energy of electrons at `x` and the positive charge `ν`, for the interaction `v`. -/
noncomputable def jelliumEnergy (v : Point d → ℝ) (ν : Measure (Point d)) (x : Config d N) : ℝ :=
  pairEnergy v x - ∑ i, chargePotential v ν (x i) + mutualEnergy v ν ν / 2

/-- The energy in the problem is that of the kernel `1 / r`. -/
theorem coulombEnergy_eq_jelliumEnergy (he : 0 < cellVolume e) (n : ℕ) :
    coulombEnergy (N := N) e n = jelliumEnergy coulombKernel (backgroundCharge e n) := by
  ext x
  --> x : Config d N  ⊢ coulombEnergy e n x = jelliumEnergy coulombKernel (backgroundCharge e n) x
  simp only [jelliumEnergy, mutualEnergy, chargePotential, integral_backgroundCharge he]
  --> ⊢ coulombEnergy e n x = (pairEnergy coulombKernel x - ∑ i, ∫ (t : Fin d → ℝ) in Icc 0 fun x => ↑n, coulombKernel (x i - ∑ k, t k • e k)) + (∫ (t : Fin d → ℝ) (t_1 : Fin d → ℝ) in Icc 0 fun x => ↑n, coulombKernel (∑ k, t k • e k - ∑ k, t_1 k • e k)) / 2
  rfl

/-- The sum over all ordered pairs counts each pair twice, and adds the self-energies. -/
theorem sum_sum_eq_pairEnergy (hv : ∀ r, v (-r) = v r) (x : Config d N) :
    ∑ i, ∑ j, v (x i - x j) = 2 * pairEnergy v x + N * v 0 := by
  have split (i j : Fin N) : v (x i - x j) = (if j < i then v (x i - x j) else 0) +
      (if i < j then v (x j - x i) else 0) + if i = j then v 0 else 0 := by
    rcases lt_trichotomy i j with h | rfl | h
    --> h : i < j
    · simp [h, h.ne, h.not_gt, ← hv (x j - x i)]
    --> ⊢ v (x i - x i) = ((if i < i then v (x i - x i) else 0) + if i < i then v (x i - x i) else 0) + if i = i then v 0 else 0
    · simp
    --> h : j < i
    · simp [h, h.ne', h.not_gt]
  rw [Finset.sum_congr rfl fun i _ => Finset.sum_congr rfl fun j _ => split i j]
  --> ⊢ ∑ i, ∑ j, (((if j < i then v (x i - x j) else 0) + if i < j then v (x j - x i) else 0) + if i = j then v 0 else 0) = 2 * pairEnergy v x + ↑N * v 0
  simp only [Finset.sum_add_distrib]
  --> ⊢ (((∑ x_1, ∑ x_2, if x_2 < x_1 then v (x x_1 - x x_2) else 0) + ∑ x_1, ∑ x_2, if x_1 < x_2 then v (x x_2 - x x_1) else 0) + ∑ x, ∑ x_1, if x = x_1 then v 0 else 0) = 2 * pairEnergy v x + ↑N * v 0
  rw [Finset.sum_comm (f := fun i j => if i < j then v (x j - x i) else 0)]
  --> ⊢ ((… + ∑ y, ∑ x_1, if x_1 < y then v (x y - x x_1) else 0) + …) = 2 * pairEnergy v x + ↑N * v 0
  simp [pairEnergy, two_mul, ← Finset.filter_gt_eq_Iio, Finset.sum_filter]

theorem pairEnergy_mono (h : ∀ r ≠ 0, v r ≤ w r) {x : Config d N} (hx : x.Injective) :
    pairEnergy v x ≤ pairEnergy w x :=
  Finset.sum_le_sum fun _ _ => Finset.sum_le_sum fun _ hj =>
    h _ (sub_ne_zero.2 (hx.ne (Finset.mem_Iio.1 hj).ne'))

/-! ## Integrability -/

instance isAddHaarMeasure_config : (volume : Measure (Config d N)).IsAddHaarMeasure :=
  Measure.pi.isAddHaarMeasure _

/-- Almost surely, no two particles coincide. -/
theorem ae_injective_config [NeZero d] : ∀ᵐ x : Config d N, x.Injective := by
  refine ae_all_iff.2 fun i => ae_all_iff.2 fun j => ?_
  --> i j : Fin N  ⊢ ∀ᵐ (a : Config d N), a i = a j → i = j
  rcases eq_or_ne i j with h | h
  --> h : i = j
  · simp [h]
  --> h : i ≠ j
  obtain ⟨r, hr⟩ := exists_ne (0 : Point d)
  --> r : Point d;  hr : r ≠ 0
  have := Measure.addHaar_submodule (volume : Measure (Config d N))
    ((LinearMap.proj i).eqLocus (LinearMap.proj (φ := fun _ => Point d) j)) fun top =>
    hr (by simpa [h] using Submodule.eq_top_iff'.1 top (Pi.single i r))
  --> this : volume ↑((LinearMap.proj i).eqLocus (LinearMap.proj j)) = 0
  exact (measure_eq_zero_iff_ae_notMem.1 this).mono fun x hx hij => (hx hij).elim

/-- This is where we need at least two dimensions. -/
theorem locallyIntegrable_coulombKernel (hd : 2 ≤ d) : LocallyIntegrable (coulombKernel (d := d)) :=
  locallyIntegrable_of_norm_le_rpow (C := 1) (α := 1) (by simp; omega) (by simp; /-> ⊢ 1 < d -/ omega)
    (.of_forall fun x => by simp [coulombKernel, Real.rpow_neg_one])
    (measurable_const.div measurable_norm).aestronglyMeasurable

theorem locallyIntegrable_comp_particle (hv : LocallyIntegrable v) (i : Fin N) :
    LocallyIntegrable fun x : Config d N => v (x i) := fun x => by
  --> ⊢ IntegrableAtFilter (fun x => v (x i)) (nhds x) volume
  have finite (j) : IsFiniteMeasure (volume.restrict (closedBall (x j) 1)) :=
    isFiniteMeasure_restrict.2 measure_closedBall_lt_top.ne
  refine ⟨closedBall x 1, closedBall_mem_nhds _ one_pos, ?_⟩
  --> ⊢ IntegrableOn (fun x => v (x i)) (closedBall x 1) volume
  rw [IntegrableOn, closedBall_pi _ zero_le_one, volume_pi, Measure.restrict_pi_pi]
  --> ⊢ Integrable (fun x => v (x i)) (Measure.pi fun i => volume.restrict (closedBall (x i) 1))
  exact integrable_comp_eval (μ := fun j => volume.restrict (closedBall (x j) 1))
    (hv.integrableOn_isCompact (isCompact_closedBall _ _))

/-- A shear of configuration space makes the separation of a pair one of the coordinates. -/
theorem locallyIntegrable_comp_pair (hv : LocallyIntegrable v) {i j : Fin N} (h : i ≠ j) :
    LocallyIntegrable fun x : Config d N => v (x i - x j) := by
  let A : Config d N →L[ℝ] Config d N := .single ℝ (fun _ => Point d) i ∘L .proj j
  let shear : Config d N ≃L[ℝ] Config d N :=
    .equivOfInverse (1 - A) (1 + A) (fun x => by simp [A, h]) fun x => by simp [A, h]
  have : LocallyIntegrable (fun x : Config d N => v (x i)) (volume.map shear) := by
    rw [Measure.isAddLeftInvariant_eq_smul (volume.map shear) volume, locallyIntegrable_iff]
    --> ⊢ ∀ (k : Set (Config d N)), IsCompact k → IntegrableOn (fun x => v (x i)) k ((Measure.map (⇑shear) volume).addHaarScalarFactor volume • volume)
    intro K hK
    --> K : Set (Config d N);  hK : IsCompact K
    --> ⊢ IntegrableOn (fun x => v (x i)) K ((Measure.map (⇑shear) volume).addHaarScalarFactor volume • volume)
    rw [IntegrableOn, Measure.restrict_smul]
    --> ⊢ Integrable (fun x => v (x i)) ((Measure.map (⇑shear) volume).addHaarScalarFactor volume • volume.restrict K)
    exact ((locallyIntegrable_comp_particle hv i).integrableOn_isCompact hK).smul_measure_nnreal
  simpa [shear, A, Function.comp_def] using
    (locallyIntegrable_map_homeomorph shear.toHomeomorph).1 this

theorem locallyIntegrable_pairEnergy (hv : LocallyIntegrable v) :
    LocallyIntegrable (pairEnergy (N := N) v) :=
  locallyIntegrable_finsetSum _ fun _ _ => locallyIntegrable_finsetSum _ fun _ hj =>
    locallyIntegrable_comp_pair hv (Finset.mem_Iio.1 hj).ne'

theorem integrable_comp_sub_uniformCharge (hv : LocallyIntegrable v) (hS : IsCompact S)
    (r : Point d) : Integrable (fun y => v (r - y)) (uniformCharge ρ S) := by
  have := (locallyIntegrable_map_homeomorph (Homeomorph.subLeft r) (f := v) (μ := volume)).1
    ((Measure.map_sub_left_eq_self volume r).symm ▸ hv)
  --> this : LocallyIntegrable (v ∘ ⇑(Homeomorph.subLeft r)) volume
  exact integrable_uniformCharge (this.integrableOn_isCompact hS)

/-- On a compact set, the potential is a convolution with an integrable function. -/
theorem locallyIntegrable_chargePotential (hv : LocallyIntegrable v) (hS : IsCompact S) :
    LocallyIntegrable (chargePotential v (uniformCharge ρ S)) := by
  refine locallyIntegrable_iff.2 fun K hK => ?_
  --> K : Set (Point d);  hK : IsCompact K  ⊢ IntegrableOn (chargePotential v (uniformCharge ρ S)) K volume
  have := isFiniteMeasure_uniformCharge ρ hS
  --> this : IsFiniteMeasure (uniformCharge ρ S)
  have hKS : IsCompact (K - S) := sub_eq_add_neg K S ▸ hK.add hS.neg
  have cut := (hv.integrableOn_isCompact hKS).integrable_indicator hKS.measurableSet
  --> cut : Integrable ((K - S).indicator v) volume
  refine ((integrable_const (μ := uniformCharge ρ S) (1 : ℝ)).convolution_integrand (.mul ℝ ℝ)
    cut).integral_prod_left.integrableOn.congr_fun (fun r hr => integral_congr_ae ?_)
    hK.measurableSet
  --> r : Point d;  hr : r ∈ K
  --> ⊢ (fun y => ((ContinuousLinearMap.mul ℝ ℝ) 1) ((K - S).indicator v ((r, y).1 - (r, y).2))) =ᵐ[uniformCharge ρ S] fun y => v (r - y)
  filter_upwards [Measure.ae_smul_measure (ae_restrict_mem hS.measurableSet) _] with y hy
  --> y : Point d;  hy : y ∈ S
  --> ⊢ ((ContinuousLinearMap.mul ℝ ℝ) 1) ((K - S).indicator v (r - y)) = v (r - y)
  simp [sub_mem_sub hr hy]

theorem integrable_chargePotential (hv : LocallyIntegrable v) (hS : IsCompact S) :
    Integrable (chargePotential v (uniformCharge ρ S)) (uniformCharge ρ S) :=
  integrable_uniformCharge ((locallyIntegrable_chargePotential hv hS).integrableOn_isCompact hS)

theorem locallyIntegrable_jelliumEnergy (hv : LocallyIntegrable v) (hS : IsCompact S) :
    LocallyIntegrable (jelliumEnergy (N := N) v (uniformCharge ρ S)) :=
  ((locallyIntegrable_pairEnergy hv).sub (locallyIntegrable_finsetSum _ fun i _ =>
    locallyIntegrable_comp_particle (locallyIntegrable_chargePotential hv hS) i)).add
    (locallyIntegrable_const _)

theorem locallyIntegrable_coulombEnergy (hd : 2 ≤ d) (he : 0 < cellVolume e) (n : ℕ) :
    LocallyIntegrable (coulombEnergy (N := N) e n) :=
  coulombEnergy_eq_jelliumEnergy he n ▸
    locallyIntegrable_jelliumEnergy (locallyIntegrable_coulombKernel hd) (isCompact_container e n)

/-- A locally integrable potential has a mean value in every state. -/
theorem integrable_potential_mul_sq {V ψ : Config d N → ℝ} (hV : LocallyIntegrable V)
    (hψ : Continuous ψ) (hc : HasCompactSupport ψ) : Integrable fun x => V x * ψ x ^ 2 :=
  hV.integrable_smul_right_of_hasCompactSupport (hψ.pow 2)
    (hc.comp_left (g := (· ^ 2)) (by simp))

/-! ## Linearity in the kernel -/

/-- The energy is additive in the kernel, whose value at the origin plays no role. -/
theorem jelliumEnergy_eq_add [NeZero d] {u : Point d → ℝ} (h : ∀ r ≠ 0, u r = v r + w r)
    (hv : LocallyIntegrable v) (hw : LocallyIntegrable w) (hS : IsCompact S) {x : Config d N}
    (hx : x.Injective) : jelliumEnergy u (uniformCharge ρ S) x =
      jelliumEnergy v (uniformCharge ρ S) x + jelliumEnergy w (uniformCharge ρ S) x := by
  have pairs : pairEnergy u x = pairEnergy (v + w) x :=
    (pairEnergy_mono (fun r hr => (h r hr).le) hx).antisymm
      (pairEnergy_mono (fun r hr => (h r hr).ge) hx)
  have potential (r) : chargePotential u (uniformCharge ρ S) r =
      chargePotential v (uniformCharge ρ S) r + chargePotential w (uniformCharge ρ S) r := by
    refine (integral_congr_ae ?_).trans (integral_add (integrable_comp_sub_uniformCharge hv hS r)
      (integrable_comp_sub_uniformCharge hw hS r))
    --> ⊢ (fun y => u (r - y)) =ᵐ[uniformCharge ρ S] fun a => v (r - a) + w (r - a)
    exact Measure.ae_smul_measure ((Measure.ae_ne _ r).mono fun y hy =>
      h _ (sub_ne_zero.2 hy.symm)) _
  simp only [jelliumEnergy, mutualEnergy, pairs, potential,
    integral_add (integrable_chargePotential hv hS) (integrable_chargePotential hw hS)]
  simp only [pairEnergy, Pi.add_apply, Finset.sum_add_distrib]
  ring

theorem jelliumEnergy_sub (hw : LocallyIntegrable w) (hv : LocallyIntegrable v) (n : ℕ)
    (x : Config d N) : jelliumEnergy (w - v) (backgroundCharge e n) x =
      jelliumEnergy w (backgroundCharge e n) x - jelliumEnergy v (backgroundCharge e n) x := by
  have hΛ := isCompact_container e n
  --> hΛ : IsCompact (container e n)
  have potential (r) : chargePotential (w - v) (backgroundCharge e n) r =
      chargePotential w (backgroundCharge e n) r - chargePotential v (backgroundCharge e n) r :=
    integral_sub (integrable_comp_sub_uniformCharge hw hΛ r)
      (integrable_comp_sub_uniformCharge hv hΛ r)
  simp only [jelliumEnergy, mutualEnergy, potential, pairEnergy, Pi.sub_apply,
    integral_sub (integrable_chargePotential hw hΛ) (integrable_chargePotential hv hΛ),
    Finset.sum_sub_distrib]
  ring

theorem jelliumEnergy_const_mul (c : ℝ) (v : Point d → ℝ) (ν : Measure (Point d)) (x : Config d N) :
    jelliumEnergy (fun r => c * v r) ν x = c * jelliumEnergy v ν x := by
  simp only [jelliumEnergy, pairEnergy, mutualEnergy, chargePotential, integral_const_mul,
    ← Finset.mul_sum]
  --> ⊢ c * ∑ i, ∑ i_1 < i, v (x i - x i_1) - c * ∑ i, ∫ (a : Point d), v (x i - a) ∂ν + (c * ∫ (a : Point d), ∫ (a_1 : Point d), v (a - a_1) ∂ν ∂ν) / 2 = c * (∑ i, ∑ j < i, v (x i - x j) - ∑ i, ∫ (y : Point d), v (x i - y) ∂ν + (∫ (r : Point d), ∫ (y : Point d), v (r - y) ∂ν ∂ν) / 2)
  ring

end Jellium

end Coulomb.Energy

section Coulomb.Spectrum

/-! # Kernels of positive type

If a kernel is a superposition of plane waves, then the energy of any distribution of charge is the
same superposition of the squares of its Fourier components. When the weights are nonnegative, the
energy of electrons and background together is therefore at least minus the electrons'
self-energy. -/

open MeasureTheory Real
open scoped RealInnerProductSpace

namespace Jellium

variable {d N : ℕ} {f g f' g' : Point d → ℝ}

/-- `f` is the superposition of waves `cos ⟪k, r⟫` with weights `g k`. So `g` is the Fourier
transform of `f`, divided by `(2 * π) ^ d`. -/
structure HasSpectrum (f g : Point d → ℝ) : Prop where
  integrable : Integrable g
  eq (r : Point d) : f r = ∫ k, g k * cos ⟪k, r⟫

/-- `f` has a nonnegative and integrable Fourier transform. -/
def IsPositiveType (f : Point d → ℝ) : Prop :=
  ∃ g, HasSpectrum f g ∧ ∀ᵐ k, 0 ≤ g k

theorem integrable_mul_cos_comp {α : Type*} [MeasurableSpace α] {μ : Measure α} {g θ : α → ℝ}
    (hg : Integrable g μ) (hθ : Measurable θ) : Integrable (fun a => g a * cos (θ a)) μ :=
  hg.mul_bdd hθ.cos.aestronglyMeasurable (.of_forall fun _ => abs_cos_le_one _)

/-- The electrons at `x`, as a measure. -/
noncomputable abbrev pointCharges (x : Config d N) : Measure (Point d) := ∑ i, .dirac (x i)

theorem integral_pointCharges {E : Type*} [NormedAddCommGroup E] [NormedSpace ℝ E] [CompleteSpace E]
    (x : Config d N) (φ : Point d → E) : ∫ r, φ r ∂pointCharges x = ∑ i, φ (x i) := by
  rw [integral_finsetSum_measure fun i _ => integrable_dirac enorm_lt_top]
  --> ⊢ ∑ i, ∫ (a : Point d), φ a ∂Measure.dirac (x i) = ∑ i, φ (x i)
  simp

/-- The mutual energy of two charges for a single wave is the product of their components. -/
theorem integral_prod_cos_inner_sub (μ ν : Measure (Point d)) [IsFiniteMeasure μ]
    [IsFiniteMeasure ν] (k : Point d) :
    ∫ p, cos ⟪k, p.1 - p.2⟫ ∂μ.prod ν = ⟪charFun ν k, charFun μ k⟫ := by
  rw [Complex.inner, ← charFun_neg, charFun_apply, charFun_apply, ← integral_prod_mul,
    ← RCLike.re_to_complex, ← integral_re]
  --> ⊢ … = ∫ (x : Point d × Point d), RCLike.re (Complex.exp (↑⟪x.1, k⟫ * Complex.I) * Complex.exp (↑⟪x.2, -k⟫ * Complex.I)) ∂μ.prod ν
  · simp [Complex.exp_re, Complex.exp_im, inner_sub_right, cos_sub, real_inner_comm k]
  --> ⊢ Integrable (fun z => Complex.exp (↑⟪z.1, k⟫ * Complex.I) * Complex.exp (↑⟪z.2, -k⟫ * Complex.I)) (μ.prod ν)
  · exact .of_bound (by fun_prop) 1 (.of_forall fun p => by simp [Complex.norm_exp])

namespace HasSpectrum

theorem congr_ae (h : HasSpectrum f g) (eq : ∀ᵐ k, g k = g' k) : HasSpectrum f g' :=
  ⟨h.integrable.congr eq, fun r => (h.eq r).trans (integral_congr_ae (.mul eq .rfl))⟩

theorem add (h : HasSpectrum f g) (h' : HasSpectrum f' g') :
    HasSpectrum (fun r => f r + f' r) fun k => g k + g' k :=
  ⟨h.integrable.add h'.integrable, fun r => by
    --> ⊢ f r + f' r = ∫ (k : Point d), (g k + g' k) * cos ⟪k, r⟫
    simp only [h.eq, h'.eq, add_mul]
    --> ⊢ (∫ (k : Point d), g k * cos ⟪k, r⟫) + ∫ (k : Point d), g' k * cos ⟪k, r⟫ = ∫ (k : Point d), g k * cos ⟪k, r⟫ + g' k * cos ⟪k, r⟫
    rw [integral_add (integrable_mul_cos_comp h.integrable (by fun_prop))
      (integrable_mul_cos_comp h'.integrable (by fun_prop))]⟩

theorem const_mul (h : HasSpectrum f g) (c : ℝ) : HasSpectrum (fun r => c * f r) fun k => c * g k :=
  ⟨h.integrable.const_mul c, fun r => by simp only [h.eq, mul_assoc, integral_const_mul]⟩

theorem sum {ι : Type*} {s : Finset ι} {f g : ι → Point d → ℝ}
    (h : ∀ i ∈ s, HasSpectrum (f i) (g i)) :
    HasSpectrum (fun r => ∑ i ∈ s, f i r) fun k => ∑ i ∈ s, g i k :=
  ⟨integrable_finsetSum _ fun i hi => (h i hi).integrable, fun r => by
    --> ⊢ ∑ i ∈ s, f i r = ∫ (k : Point d), (∑ i ∈ s, g i k) * cos ⟪k, r⟫
    simp only [Finset.sum_mul]
    --> ⊢ ∑ i ∈ s, f i r = ∫ (k : Point d), ∑ i ∈ s, g i k * cos ⟪k, r⟫
    rw [integral_finsetSum _ fun i hi => integrable_mul_cos_comp (h i hi).integrable (by fun_prop)]
    --> ⊢ ∑ i ∈ s, f i r = ∑ i ∈ s, ∫ (a : Point d), g i a * cos ⟪a, r⟫
    exact Finset.sum_congr rfl fun i hi => (h i hi).eq r⟩

theorem even (h : HasSpectrum f g) (r : Point d) : f (-r) = f r := by simp [h.eq]

theorem continuous (h : HasSpectrum f g) : Continuous f := by
  rw [funext h.eq]
  --> ⊢ Continuous fun x => ∫ (k : Point d), g k * cos ⟪k, x⟫
  refine continuous_of_dominated (fun r => (integrable_mul_cos_comp h.integrable (by fun_prop)).1)
    (fun r => .of_forall fun k => ?_) h.integrable.norm (.of_forall fun k => by fun_prop)
  --> r k : Point d  ⊢ ‖g k * cos ⟪k, r⟫‖ ≤ ‖g k‖
  exact (norm_mul _ _).trans_le (mul_le_of_le_one_right (norm_nonneg _) (abs_cos_le_one _))

variable (μ ν : Measure (Point d)) [IsFiniteMeasure μ] [IsFiniteMeasure ν]

theorem integrable_waves (h : HasSpectrum f g) :
    Integrable (fun q : (Point d × Point d) × Point d => g q.2 * cos ⟪q.2, q.1.1 - q.1.2⟫)
      ((μ.prod ν).prod volume) :=
  integrable_mul_cos_comp (h.integrable.comp_snd _) (by fun_prop)

theorem integrable_mul_inner (h : HasSpectrum f g) :
    Integrable fun k => g k * ⟪charFun ν k, charFun μ k⟫ := by
  simpa only [integral_const_mul, integral_prod_cos_inner_sub] using
    (h.integrable_waves μ ν).integral_prod_right

/-- The mutual energy of two charges, in Fourier space. -/
theorem mutualEnergy_eq (h : HasSpectrum f g) :
    mutualEnergy f μ ν = ∫ k, g k * ⟪charFun ν k, charFun μ k⟫ := by
  simp only [mutualEnergy, chargePotential, h.eq, ← integral_prod_cos_inner_sub,
    ← integral_const_mul]
  --> ⊢ ∫ (r : Point d), ∫ (y : Point d), ∫ (k : Point d), g k * cos ⟪k, r - y⟫ ∂ν ∂μ = ∫ (k : Point d), ∫ (a : Point d × Point d), g k * cos ⟪k, a.1 - a.2⟫ ∂μ.prod ν
  exact (integral_prod _ (h.integrable_waves μ ν).integral_prod_left).symm.trans
    (integral_integral_swap (h.integrable_waves μ ν))

theorem integrable_mul_norm_sub_sq (h : HasSpectrum f g) :
    Integrable fun k => g k * ‖charFun μ k - charFun ν k‖ ^ 2 :=
  h.integrable.mul_bdd (c := (μ.real .univ + ν.real .univ) ^ 2) (by fun_prop) <|
    .of_forall fun k => by
      --> ⊢ ‖‖charFun μ k - charFun ν k‖ ^ 2‖ ≤ (μ.real Set.univ + ν.real Set.univ) ^ 2
      grw [norm_pow, norm_norm, norm_sub_le, norm_charFun_le, norm_charFun_le]

/-- The jellium energy in Fourier space. -/
theorem jelliumEnergy_eq (h : HasSpectrum f g) (x : Config d N) : jelliumEnergy f ν x =
    (∫ k, g k * ‖charFun (pointCharges x) k - charFun ν k‖ ^ 2) / 2 - N * f 0 / 2 := by
  have expand (c : ℝ) (a b : ℂ) : c * ‖a - b‖ ^ 2 = c * ⟪a, a⟫ - 2 * (c * ⟪b, a⟫) + c * ⟪b, b⟫ := by
    simp only [norm_sub_sq_real, real_inner_self_eq_norm_sq, real_inner_comm a]
    --> ⊢ c * (‖a‖ ^ 2 - 2 * ⟪a, b⟫ + ‖b‖ ^ 2) = c * ‖a‖ ^ 2 - 2 * (c * ⟪a, b⟫) + c * ‖b‖ ^ 2
    ring
  have h₁ := h.integrable_mul_inner (pointCharges x) (pointCharges x)
  --> h₁ : Integrable (fun k => g k * ⟪charFun (pointCharges x) k, charFun (pointCharges x) k⟫) volume
  have h₂ := (h.integrable_mul_inner (pointCharges x) ν).const_mul 2
  --> h₂ : Integrable (fun x_1 => 2 * (g x_1 * ⟪charFun ν x_1, charFun (pointCharges x) x_1⟫)) volume
  simp only [expand]
  --> ⊢ jelliumEnergy f ν x = (∫ (k : Point d), g k * ⟪charFun (pointCharges x) k, charFun (pointCharges x) k⟫ - 2 * (g k * ⟪charFun ν k, charFun (pointCharges x) k⟫) + g k * ⟪charFun ν k, charFun ν k⟫) / 2 - ↑N * f 0 / 2
  rw [integral_add (h₁.sub' h₂) (h.integrable_mul_inner ν ν), integral_sub h₁ h₂,
    integral_const_mul]
  --> ⊢ jelliumEnergy f ν x = (((∫ (a : Point d), g a * ⟪charFun (pointCharges x) a, charFun (pointCharges x) a⟫) - 2 * ∫ (a : Point d), g a * ⟪charFun ν a, charFun (pointCharges x) a⟫) + ∫ (a : Point d), g a * ⟪charFun ν a, charFun ν a⟫) / 2 - ↑N * f 0 / 2
  simp only [← mutualEnergy_eq _ _ h, jelliumEnergy, mutualEnergy, chargePotential,
    integral_pointCharges, sum_sum_eq_pairEnergy h.even]
  --> ⊢ pairEnergy f x - ∑ i, ∫ (y : Point d), f (x i - y) ∂ν + (∫ (r : Point d), ∫ (y : Point d), f (r - y) ∂ν ∂ν) / 2 = (2 * pairEnergy f x + ↑N * f 0 - 2 * ∑ i, ∫ (y : Point d), f (x i - y) ∂ν + ∫ (r : Point d), ∫ (y : Point d), f (r - y) ∂ν ∂ν) / 2 - ↑N * f 0 / 2
  ring

end HasSpectrum

namespace IsPositiveType

theorem locallyIntegrable (h : IsPositiveType f) : LocallyIntegrable f :=
  h.choose_spec.1.continuous.locallyIntegrable

/-- The energy of the total charge is at least its linear response to any test charge `t • τ`. -/
theorem response_le_jelliumEnergy (h : IsPositiveType f) (ν τ : Measure (Point d))
    [IsFiniteMeasure ν] [IsFiniteMeasure τ] (t : ℝ) (x : Config d N) :
    t * (mutualEnergy f τ ν - ∑ i, chargePotential f τ (x i)) - t ^ 2 / 2 * mutualEnergy f τ τ -
      N * f 0 / 2 ≤ jelliumEnergy f ν x := by
  obtain ⟨g, h, hg⟩ := h
  -- At each wave vector we complete a square, and then we integrate with the weight `g`.
  --> g : Point d → ℝ;  h : HasSpectrum f g;  hg : ∀ᵐ (k : Point d), 0 ≤ g k
  have square (a b c : ℂ) : t * (⟪b, c⟫ - ⟪c, a⟫) - t ^ 2 / 2 * ⟪c, c⟫ ≤ ‖a - b‖ ^ 2 / 2 := by
    have := real_inner_self_nonneg (x := a - b + t • c)
    --> this : 0 ≤ ⟪a - b + t • c, a - b + t • c⟫
    rw [real_inner_add_add_self, real_inner_self_eq_norm_sq] at this
    --> this : 0 ≤ ‖a - b‖ ^ 2 + 2 * ⟪a - b, t • c⟫ + ⟪t • c, t • c⟫
    simp only [real_inner_smul_left, real_inner_smul_right, inner_sub_left] at this
    --> this : 0 ≤ ‖a - b‖ ^ 2 + 2 * (t * ⟪a, c⟫ - t * ⟪b, c⟫) + t * (t * ⟪c, c⟫)
    rw [real_inner_comm a]
    --> ⊢ t * (⟪b, c⟫ - ⟪a, c⟫) - t ^ 2 / 2 * ⟪c, c⟫ ≤ ‖a - b‖ ^ 2 / 2
    linarith
  have h₁ := h.integrable_mul_inner τ ν
  --> h₁ : Integrable (fun k => g k * ⟪charFun ν k, charFun τ k⟫) volume
  have h₂ := h.integrable_mul_inner (pointCharges x) τ
  --> h₂ : Integrable (fun k => g k * ⟪charFun τ k, charFun (pointCharges x) k⟫) volume
  have h₃ := (h.integrable_mul_inner τ τ).const_mul (t ^ 2 / 2)
  --> h₃ : Integrable (fun x => t ^ 2 / 2 * (g x * ⟪charFun τ x, charFun τ x⟫)) volume
  have := integral_mono_ae (((h₁.sub' h₂).const_mul t).sub' h₃)
    ((h.integrable_mul_norm_sub_sq (pointCharges x) ν).div_const 2) <| hg.mono fun k hk => by
      --> k : Point d;  hk : 0 ≤ g k
      --> ⊢ (fun a => t * (g a * ⟪charFun ν a, charFun τ a⟫ - g a * ⟪charFun τ a, charFun (pointCharges x) a⟫) - t ^ 2 / 2 * (g a * ⟪charFun τ a, charFun τ a⟫)) k ≤ (fun x_1 => g x_1 * ‖charFun (pointCharges x) x_1 - charFun ν x_1‖ ^ 2 / 2) k
      linarith [mul_le_mul_of_nonneg_left
        (square (charFun (pointCharges x) k) (charFun ν k) (charFun τ k)) hk]
  --> this : ∫ (x_1 : Point d), t * (g x_1 * ⟪charFun ν x_1, charFun τ x_1⟫ - g x_1 * ⟪charFun τ x_1, charFun (pointCharges x) x_1⟫) - t ^ 2 / 2 * (g x_1 * ⟪charFun τ x_1, charFun τ x_1⟫) ≤ ∫ (x_1 : Point d), g x_1 * ‖charFun (pointCharges x) x_1 - charFun ν x_1‖ ^ 2 / 2
  rw [integral_sub ((h₁.sub' h₂).const_mul t) h₃] at this
  --> this : (∫ (a : Point d), t * (g a * ⟪charFun ν a, charFun τ a⟫ - g a * ⟪charFun τ a, charFun (pointCharges x) a⟫)) - ∫ (a : Point d), t ^ 2 / 2 * (g a * ⟪charFun τ a, charFun τ a⟫) ≤ …
  simp only [integral_const_mul, integral_sub h₁ h₂, integral_div, ← h.mutualEnergy_eq _ _] at this
  --> this : t * (mutualEnergy f τ ν - mutualEnergy f (pointCharges x) τ) - t ^ 2 / 2 * mutualEnergy f τ τ ≤ (∫ (a : Point d), g a * ‖charFun (pointCharges x) a - charFun ν a‖ ^ 2) / 2
  rw [h.jelliumEnergy_eq ν, ← integral_pointCharges]
  --> ⊢ t * (mutualEnergy f τ ν - ∫ (r : Point d), chargePotential f τ r ∂pointCharges x) - t ^ 2 / 2 * mutualEnergy f τ τ - ↑N * f 0 / 2 ≤ (∫ (k : Point d), g k * ‖charFun (pointCharges x) k - charFun ν k‖ ^ 2) / 2 - ↑N * f 0 / 2
  exact sub_le_sub_right this _

/-- **Onsager's bound.** With the electrons' self-energy included, the energy is nonnegative. -/
theorem le_jelliumEnergy (h : IsPositiveType f) (ν : Measure (Point d)) [IsFiniteMeasure ν]
    (x : Config d N) : -(N * f 0 / 2) ≤ jelliumEnergy f ν x := by
  simpa using h.response_le_jelliumEnergy ν ν 0 x

end IsPositiveType

end Jellium

end Coulomb.Spectrum

section Coulomb.Ewald

/-! # Ewald's split of the Coulomb kernel

`1 / r` is the integral of the Gaussians `2 / √π * exp (-t ^ 2 * r ^ 2)` over `t > 0`. Those with
`t ≤ α` add up to `erf (α r) / r`, which is of positive type. The others add up to `erfc (α r) / r`,
which is positive and, in two or more dimensions, integrable. -/

open MeasureTheory Real Set
open scoped RealInnerProductSpace

namespace Jellium

variable {d : ℕ} {α β b t : ℝ} {r : Point d}

/-! ## Gaussians -/

theorem integral_gaussian_point (hb : 0 < b) :
    ∫ r : Point d, exp (-b * ‖r‖ ^ 2) = √(π / b) ^ d := by
  rw [GaussianFourier.integral_rexp_neg_mul_sq_norm hb, rpow_div_two_eq_sqrt _ (by positivity)]
  --> ⊢ √(π / b) ^ ↑(Module.finrank ℝ (Point d)) = √(π / b) ^ d
  simp

theorem integrable_gaussian_point (hb : 0 < b) : Integrable fun r : Point d => exp (-b * ‖r‖ ^ 2) :=
  .of_integral_ne_zero (by rw [integral_gaussian_point hb]; /-> ⊢ √(π / b) ^ d ≠ 0 -/ positivity)

/-- The Fourier transform of a Gaussian. -/
theorem hasSpectrum_gaussian (hb : 0 < b) :
    HasSpectrum (fun r : Point d => √(π / b) ^ d * exp (-‖r‖ ^ 2 / (4 * b)))
      fun k => exp (-b * ‖k‖ ^ 2) := by
  refine ⟨integrable_gaussian_point hb, fun r => ?_⟩
  --> r : Point d
  --> ⊢ √(π / b) ^ d * rexp (-‖r‖ ^ 2 / (4 * b)) = ∫ (k : Point d), rexp (-b * ‖k‖ ^ 2) * cos ⟪k, r⟫
  have h := integral_re (GaussianFourier.integrable_cexp_neg_mul_sq_norm_add (b := b) hb .I r)
  --> h : ∫ (x : Point d), RCLike.re (Complex.exp (-↑b * ↑‖x‖ ^ 2 + Complex.I * ↑⟪r, x⟫)) = RCLike.re (∫ (x : Point d), Complex.exp (-↑b * ↑‖x‖ ^ 2 + Complex.I * ↑⟪r, x⟫))
  have power : ((π : ℂ) / b) ^ (d / 2 : ℂ) = (√(π / b) ^ d : ℝ) := by
    rw [← rpow_natCast, ← rpow_div_two_eq_sqrt _ (by positivity),
      Complex.ofReal_cpow (by positivity)]
    --> ⊢ (↑π / ↑b) ^ (↑d / 2) = ↑(π / b) ^ ↑(↑d / 2)
    simp
  rw [GaussianFourier.integral_cexp_neg_mul_sq_norm_add hb, finrank_euclideanSpace_fin, power,
    show Complex.I ^ 2 * ‖r‖ ^ 2 / (4 * b) = (-‖r‖ ^ 2 / (4 * b) : ℝ) by simp,
    ← Complex.ofReal_exp, ← Complex.ofReal_mul] at h
  --> h : … = RCLike.re ↑(√(π / b) ^ d * rexp (-‖r‖ ^ 2 / (4 * b)))
  refine h.symm.trans ?_
  --> ⊢ ∫ (x : Point d), RCLike.re (Complex.exp (-↑b * ↑‖x‖ ^ 2 + Complex.I * ↑⟪r, x⟫)) = …
  simp [Complex.exp_re, sq, real_inner_comm r]

/-- The spectrum of `exp (-t ^ 2 * r ^ 2)` in `d` dimensions, at wave number `k`. -/
noncomputable def gaussianSpectrum (d : ℕ) (t k : ℝ) : ℝ :=
  (2 * √π * t)⁻¹ ^ d * exp (-(k / (2 * t)) ^ 2)

theorem gaussianSpectrum_pos (ht : 0 < t) (k : ℝ) : 0 < gaussianSpectrum d t k := by
  unfold gaussianSpectrum
  --> ⊢ 0 < (2 * √π * t)⁻¹ ^ d * rexp (-(k / (2 * t)) ^ 2)
  positivity

/-- The Fourier transform of a Gaussian, in terms of its inverse width in space. -/
theorem hasSpectrum_gaussianSpectrum (ht : 0 < t) :
    HasSpectrum (fun r : Point d => exp (-t ^ 2 * ‖r‖ ^ 2)) fun k => gaussianSpectrum d t ‖k‖ := by
  convert (hasSpectrum_gaussian (d := d) (b := (2 * t)⁻¹ ^ 2) (by positivity)).const_mul
    ((2 * √π * t)⁻¹ ^ d) using 2
  --> x✝ : Point d
  --> ⊢ rexp (-t ^ 2 * ‖x✝‖ ^ 2) = (2 * √π * t)⁻¹ ^ d * (√(π / (2 * t)⁻¹ ^ 2) ^ d * rexp (-‖x✝‖ ^ 2 / (4 * (2 * t)⁻¹ ^ 2)))
  · rw [sqrt_div pi_pos.le, sqrt_sq (by positivity), ← mul_assoc, ← mul_pow,
      show (2 * √π * t)⁻¹ * (√π / (2 * t)⁻¹) = 1 by field_simp, one_pow, one_mul]
    --> ⊢ rexp (-t ^ 2 * ‖x✝‖ ^ 2) = rexp (-‖x✝‖ ^ 2 / (4 * (2 * t)⁻¹ ^ 2))
    congr 1
    --> ⊢ -t ^ 2 * ‖x✝‖ ^ 2 = -‖x✝‖ ^ 2 / (4 * (2 * t)⁻¹ ^ 2)
    field_simp
    --> ⊢ -(‖x✝‖ ^ 2 * 4) = -(‖x✝‖ ^ 2 * 2 ^ 2)
    ring
  --> x✝ : Point d  ⊢ gaussianSpectrum d t ‖x✝‖ = (2 * √π * t)⁻¹ ^ d * rexp (-(2 * t)⁻¹ ^ 2 * ‖x✝‖ ^ 2)
  · rw [gaussianSpectrum]
    --> ⊢ (2 * √π * t)⁻¹ ^ d * rexp (-(‖x✝‖ / (2 * t)) ^ 2) = (2 * √π * t)⁻¹ ^ d * rexp (-(2 * t)⁻¹ ^ 2 * ‖x✝‖ ^ 2)
    congr 2
    --> ⊢ -(‖x✝‖ / (2 * t)) ^ 2 = -(2 * t)⁻¹ ^ 2 * ‖x✝‖ ^ 2
    ring

/-- The spectrum of a mixture of Gaussians. -/
theorem hasSpectrum_mixture {w : ℝ → ℝ} {s : Set ℝ} (hs : s ⊆ Ioi 0) (int : IntegrableOn w s) :
    HasSpectrum (fun r : Point d => ∫ t in s, w t * exp (-t ^ 2 * ‖r‖ ^ 2))
      fun k => ∫ t in s, w t * gaussianSpectrum d t ‖k‖ := by
  have pos : ∀ᵐ t : ℝ ∂volume.restrict s, 0 < t :=
    ae_restrict_of_ae_restrict_of_subset hs (ae_restrict_mem measurableSet_Ioi)
  have each {t} (ht : 0 < t) := (hasSpectrum_gaussianSpectrum (d := d) ht).const_mul
  --> each : ∀ {t : ℝ}, 0 < t → ∀ (c : ℝ), HasSpectrum (fun r => c * rexp (-t ^ 2 * ‖r‖ ^ 2)) fun k => c * gaussianSpectrum d t ‖k‖
  have joint : Integrable (fun p : ℝ × Point d => w p.1 * gaussianSpectrum d p.1 ‖p.2‖)
      ((volume.restrict s).prod volume) := by
    refine (integrable_prod_iff (int.1.comp_fst.mul (Measurable.aestronglyMeasurable
      (by unfold gaussianSpectrum; fun_prop)))).2
      ⟨pos.mono fun t ht => (each ht (w t)).integrable, int.norm.congr (pos.mono fun t ht => ?_)⟩
    --> t : ℝ;  ht : 0 < t
    --> ⊢ (fun a => ‖w a‖) t = (fun x => ∫ (y : Point d), ‖((fun z => w z.1) * fun p => gaussianSpectrum d p.1 ‖p.2‖) (x, y)‖) t
    simpa [abs_of_pos (gaussianSpectrum_pos ht _)] using (each ht |w t|).eq 0
  refine ⟨joint.integral_prod_right, fun r => ?_⟩
  --> r : Point d  ⊢ … = ∫ (k : Point d), (∫ (t : ℝ) in s, w t * gaussianSpectrum d t ‖k‖) * cos ⟪k, r⟫
  simp only [← integral_mul_const]
  --> ⊢ … = ∫ (k : Point d), ∫ (a : ℝ) in s, w a * gaussianSpectrum d a ‖k‖ * cos ⟪k, r⟫
  have waves := integrable_mul_cos_comp (θ := fun p => ⟪p.2, r⟫) joint (by fun_prop)
  --> waves : Integrable (fun a => w a.1 * gaussianSpectrum d a.1 ‖a.2‖ * cos ⟪a.2, r⟫) ((volume.restrict s).prod volume)
  rw [← integral_integral_swap (f := fun t k => w t * gaussianSpectrum d t ‖k‖ * cos ⟪k, r⟫) waves]
  --> ⊢ … = ∫ (x : ℝ) in s, ∫ (y : Point d), w x * gaussianSpectrum d x ‖y‖ * cos ⟪y, r⟫
  exact integral_congr_ae (pos.mono fun t ht => (each ht (w t)).eq r)

/-! ## Bands of Gaussians -/

/-- The part of `1 / ‖r‖` that comes from the Gaussians with inverse width in `s`. -/
noncomputable def coulombBand (s : Set ℝ) (r : Point d) : ℝ :=
  2 / √π * ∫ t in s, exp (-t ^ 2 * ‖r‖ ^ 2)

/-- The long-range part `erf (α r) / r` of the Coulomb kernel. -/
noncomputable abbrev ewaldLong (α : ℝ) : Point d → ℝ := coulombBand (Ioc 0 α)

/-- The short-range part `erfc (α r) / r` of the Coulomb kernel. -/
noncomputable abbrev ewaldShort (α : ℝ) : Point d → ℝ := coulombBand (Ioi α)

theorem coulombBand_nonneg (s : Set ℝ) (r : Point d) : 0 ≤ coulombBand s r := by
  unfold coulombBand
  --> ⊢ 0 ≤ 2 / √π * ∫ (t : ℝ) in s, rexp (-t ^ 2 * ‖r‖ ^ 2)
  positivity

theorem coulombBand_Ioc_zero (h : α ≤ β) :
    coulombBand (Ioc α β) (0 : Point d) = 2 / √π * (β - α) := by
  simp [coulombBand, h]

/-- The Coulomb kernel is an integral of Gaussians. -/
theorem coulombKernel_eq_coulombBand : coulombKernel (d := d) = coulombBand (Ioi 0) := by
  ext r
  --> r : Point d  ⊢ coulombKernel r = coulombBand (Ioi 0) r
  simp only [coulombKernel, coulombBand, neg_mul_comm _ (‖r‖ ^ 2), mul_comm _ (-‖r‖ ^ 2)]
  --> ⊢ 1 / ‖r‖ = 2 / √π * ∫ (t : ℝ) in Ioi 0, rexp (-‖r‖ ^ 2 * t ^ 2)
  rw [integral_gaussian_Ioi, sqrt_div pi_pos.le, sqrt_sq (norm_nonneg r)]
  --> ⊢ 1 / ‖r‖ = 2 / √π * (√π / ‖r‖ / 2)
  field_simp

theorem ewaldShort_eq_add (h : α ≤ β) (hr : r ≠ 0) :
    ewaldShort α r = coulombBand (Ioc α β) r + ewaldShort β r := by
  have : Integrable fun t : ℝ => exp (-t ^ 2 * ‖r‖ ^ 2) := by
    simpa [mul_comm] using integrable_exp_neg_mul_sq (b := ‖r‖ ^ 2) (by positivity)
  simp only [coulombBand]
  --> ⊢ 2 / √π * ∫ (t : ℝ) in Ioi α, rexp (-t ^ 2 * ‖r‖ ^ 2) = (2 / √π * ∫ (t : ℝ) in Ioc α β, rexp (-t ^ 2 * ‖r‖ ^ 2)) + 2 / √π * ∫ (t : ℝ) in Ioi β, rexp (-t ^ 2 * ‖r‖ ^ 2)
  rw [← mul_add, ← setIntegral_union Ioc_disjoint_Ioi_same measurableSet_Ioi this.integrableOn
    this.integrableOn, Ioc_union_Ioi_eq_Ioi h]

/-- **Ewald's split.** -/
theorem coulombKernel_eq_ewald (hα : 0 ≤ α) (hr : r ≠ 0) :
    coulombKernel r = ewaldLong α r + ewaldShort α r :=
  coulombKernel_eq_coulombBand ▸ ewaldShort_eq_add hα hr

theorem ewaldLong_eq_erf (hα : 0 ≤ α) (hr : r ≠ 0) :
    ewaldLong α r = Numerics.erf (α * ‖r‖) / ‖r‖ := by
  simp only [coulombBand, Numerics.erf, ← intervalIntegral.integral_of_le hα, neg_mul, ← mul_pow]
  rw [intervalIntegral.integral_comp_mul_right (fun t => exp (-t ^ 2)) (norm_ne_zero_iff.2 hr),
    zero_mul, smul_eq_mul]
  --> ⊢ 2 / √π * (‖r‖⁻¹ * ∫ (x : ℝ) in 0..α * ‖r‖, rexp (-x ^ 2)) = …
  ring

theorem ewaldShort_eq_erf (hα : 0 ≤ α) (hr : r ≠ 0) :
    ewaldShort α r = (1 - Numerics.erf (α * ‖r‖)) / ‖r‖ := by
  rw [sub_div, ← ewaldLong_eq_erf hα hr, ← coulombKernel, coulombKernel_eq_ewald hα hr]
  --> ⊢ ewaldShort α r = ewaldLong α r + ewaldShort α r - ewaldLong α r
  ring

/-- The spectrum of a band is the integral of those of its Gaussians. -/
theorem hasSpectrum_coulombBand (hα : 0 ≤ α) (β : ℝ) : HasSpectrum (coulombBand (Ioc α β))
    fun k : Point d => 2 / √π * ∫ t in Ioc α β, gaussianSpectrum d t ‖k‖ := by
  refine .const_mul ?_ _
  --> ⊢ HasSpectrum (fun r => ∫ (t : ℝ) in Ioc α β, rexp (-t ^ 2 * ‖r‖ ^ 2)) fun k => …
  simpa only [one_mul] using hasSpectrum_mixture (d := d) (s := Ioc α β)
    (fun _ ht => hα.trans_lt ht.1) (integrable_const 1)

/-- Every bounded band, and so the long-range Ewald kernel, is of positive type. -/
theorem isPositiveType_coulombBand (hα : 0 ≤ α) (β : ℝ) :
    IsPositiveType (coulombBand (d := d) (Ioc α β)) :=
  ⟨_, hasSpectrum_coulombBand hα β, .of_forall fun _ => mul_nonneg (by positivity) <|
    setIntegral_nonneg measurableSet_Ioc fun _ ht => (gaussianSpectrum_pos (hα.trans_lt ht.1) _).le⟩

/-- The integral of `erfc (α r) / r` is `2 √π / α` in the plane, and `π / α ^ 2` in space. -/
theorem integral_ewaldShort (hd : 2 ≤ d) (hα : 0 < α) :
    ∫ r : Point d, ewaldShort α r = 2 / (d - 1 : ℕ) * (√π / α) ^ (d - 1) := by
  have pos : ∀ᵐ t ∂volume.restrict (Ioi α), 0 < t :=
    ae_restrict_of_forall_mem measurableSet_Ioi fun t ht => hα.trans ht
  have decay : -(d : ℝ) < -1 := by simp; omega
  have slice : (fun t => √π ^ d * t ^ (-d : ℝ)) =ᵐ[volume.restrict (Ioi α)]
      fun t => ∫ r : Point d, exp (-t ^ 2 * ‖r‖ ^ 2) := pos.mono fun t ht => by
    --> t : ℝ;  ht : 0 < t
    --> ⊢ (fun t => √π ^ d * t ^ (-↑d)) t = (fun t => ∫ (r : Point d), rexp (-t ^ 2 * ‖r‖ ^ 2)) t
    simp only [integral_gaussian_point (pow_pos ht 2), sqrt_div pi_pos.le, sqrt_sq ht.le]
    --> ⊢ √π ^ d * t ^ (-↑d) = (√π / t) ^ d
    simp [div_eq_mul_inv, mul_pow]
  simp only [coulombBand]
  --> ⊢ ∫ (r : Point d), 2 / √π * ∫ (t : ℝ) in Ioi α, rexp (-t ^ 2 * ‖r‖ ^ 2) = 2 / ↑(d - 1) * (√π / α) ^ (d - 1)
  rw [integral_const_mul, ← integral_integral_swap, ← integral_congr_ae slice, integral_const_mul,
    integral_Ioi_rpow_of_lt decay hα]
  --> ⊢ 2 / √π * (√π ^ d * (-α ^ (-↑d + 1) / (-↑d + 1))) = 2 / ↑(d - 1) * (√π / α) ^ (d - 1)
  · obtain ⟨m, rfl⟩ : ∃ m, d = m + 1 := ⟨d - 1, by omega⟩
    --> ⊢ 2 / √π * (√π ^ (m + 1) * (-α ^ (-↑(m + 1) + 1) / (-↑(m + 1) + 1))) = 2 / ↑(m + 1 - 1) * (√π / α) ^ (m + 1 - 1)
    simp [div_pow, pow_succ, field]
  --> ⊢ Integrable (Function.uncurry fun t a => rexp (-t ^ 2 * ‖a‖ ^ 2)) ((volume.restrict (Ioi α)).prod volume)
  · refine (integrable_prod_iff (by fun_prop)).2
      ⟨pos.mono fun t ht => integrable_gaussian_point (pow_pos ht 2), ?_⟩
    --> ⊢ Integrable (fun x => ∫ (y : Point d), ‖Function.uncurry (fun t a => rexp (-t ^ 2 * ‖a‖ ^ 2)) (x, y)‖) (volume.restrict (Ioi α))
    simpa using ((integrableOn_Ioi_rpow_of_lt decay hα).const_mul _).congr slice

theorem integrable_ewaldShort (hd : 2 ≤ d) (hα : 0 < α) : Integrable (ewaldShort (d := d) α) := by
  have : 0 < d - 1 := by omega
  exact .of_integral_ne_zero (by rw [integral_ewaldShort hd hα]; /-> ⊢ 2 / ↑(d - 1) * (√π / α) ^ (d - 1) ≠ 0 -/ positivity)

end Jellium

end Coulomb.Ewald

section Coulomb.Bulk

/-! # Integrable kernels see only the bulk

For an integrable kernel `w`, the potential of a uniform charge of density `ρ` is nearly `ρ * ∫ w`
deep inside it, and nearly zero far outside. -/

open MeasureTheory Set Filter Metric Topology

namespace Jellium

variable {d : ℕ} {e : Fin d → Point d} {ρ δ : ℝ} {w : Point d → ℝ}

/-- The potential at `r` involves the kernel only at the separations between `r` and the charge. -/
theorem abs_chargePotential_le_setIntegral (hρ : 0 ≤ ρ) (hw : Integrable w) {S T : Set (Point d)}
    {r : Point d} (h : ∀ y ∈ S, r - y ∈ T) :
    |chargePotential w (uniformCharge ρ S) r| ≤ ρ * ∫ u in T, |w u| := by
  rw [chargePotential, integral_uniformCharge hρ, abs_mul, abs_of_nonneg hρ,
    ← (volume.measurePreserving_sub_left r).setIntegral_preimage_emb
      (Homeomorph.subLeft r).measurableEmbedding _ T]
  --> ⊢ ρ * |∫ (y : Point d) in S, w (r - y)| ≤ ρ * ∫ (x : Point d) in (fun t => r - t) ⁻¹' T, |w (r - x)|
  exact mul_le_mul_of_nonneg_left (abs_integral_le_integral_abs.trans <| setIntegral_mono_set
    (hw.comp_sub_left r).abs.integrableOn (.of_forall fun _ => abs_nonneg _) (.of_forall h)) hρ

theorem abs_chargePotential_le (hρ : 0 ≤ ρ) (hw : Integrable w) (S : Set (Point d)) (r : Point d) :
    |chargePotential w (uniformCharge ρ S) r| ≤ ρ * ∫ u, |w u| := by
  simpa using abs_chargePotential_le_setIntegral hρ hw (S := S) (r := r) fun _ _ => mem_univ _

/-- The potential differs from that of an infinite background by that of the missing charge. -/
theorem abs_chargePotential_sub (hρ : 0 ≤ ρ) (hw : Integrable w) {S : Set (Point d)}
    (hS : MeasurableSet S) (r : Point d) :
    |chargePotential w (uniformCharge ρ S) r - ρ * ∫ u, w u| =
      |chargePotential w (uniformCharge ρ Sᶜ) r| := by
  simp only [chargePotential, integral_uniformCharge hρ]
  --> ⊢ |(ρ * ∫ (y : Point d) in S, w (r - y)) - ρ * ∫ (u : Point d), w u| = |ρ * ∫ (y : Point d) in Sᶜ, w (r - y)|
  rw [setIntegral_compl hS (hw.comp_sub_left r), integral_sub_left_eq_self w volume, mul_sub,
    abs_sub_comm]

/-- Far from a uniform charge, its potential is small. -/
theorem eventually_chargePotential_outside (hρ : 0 ≤ ρ) (hw : Integrable w) (hδ : 0 < δ) :
    ∀ᶠ L in atTop, ∀ S r, Disjoint (ball r L) S →
      |chargePotential w (uniformCharge ρ S) r| ≤ δ := by
  have lim := (((aecover_ball (x := 0) tendsto_id).integral_tendsto_of_countably_generated
    hw.abs).const_sub (∫ u, |w u|)).const_mul ρ
  --> lim : Tendsto (fun x => ρ * ((∫ (u : Point d), |w u|) - ∫ (x : Point d) in ball 0 (id x), |w x|)) atTop (𝓝 (ρ * ((∫ (u : Point d), |w u|) - ∫ (x : Point d), |w x|)))
  filter_upwards [lim.eventually_le_const (u := δ) (by simpa)] with L hL S r h
  --> L : ℝ;  hL : ρ * ((∫ (u : Point d), |w u|) - ∫ (x : Point d) in ball 0 (id L), |w x|) ≤ δ
  --> S : Set (Point d);  r : Point d;  h : Disjoint (ball r L) S
  rw [← setIntegral_compl measurableSet_ball hw.abs] at hL
  --> hL : ρ * ∫ (x : Point d) in (ball 0 (id L))ᶜ, |w x| ≤ δ
  refine (abs_chargePotential_le_setIntegral hρ hw fun y hy => ?_).trans hL
  --> y : Point d;  hy : y ∈ S  ⊢ r - y ∈ (ball 0 (id L))ᶜ
  simpa [dist_eq_norm, norm_sub_rev] using h.notMem_of_mem_right hy

/-- Deep inside a uniform charge, its potential is nearly that of an infinite one. -/
theorem eventually_chargePotential_inside (hρ : 0 ≤ ρ) (hw : Integrable w) (hδ : 0 < δ) :
    ∀ᶠ L in atTop, ∀ S r, MeasurableSet S → ball r L ⊆ S →
      |chargePotential w (uniformCharge ρ S) r - ρ * ∫ u, w u| ≤ δ :=
  (eventually_chargePotential_outside hρ hw hδ).mono fun _ h _ r hS hr =>
    (abs_chargePotential_sub hρ hw hS r).trans_le (h _ r hr.disjoint_compl_right)

/-- The background's interaction with itself is `ρ * ∫ w` per cell, in the limit. -/
theorem eventually_abs_mutualEnergy_sub_le (he : 0 < cellVolume e) (hw : Integrable w)
    (hδ : 0 < δ) : ∀ᶠ n : ℕ in atTop, |mutualEnergy w (backgroundCharge e n) (backgroundCharge e n)
      - n ^ d * ((cellVolume e)⁻¹ * ∫ u, w u)| ≤ δ * n ^ d := by
  have hρ := inv_nonneg.2 he.le
  --> hρ : 0 ≤ (cellVolume e)⁻¹
  set M := (cellVolume e)⁻¹ * ∫ u, w u
  --> ⊢ ∀ᶠ (n : ℕ) in atTop, |mutualEnergy w (backgroundCharge e n) (backgroundCharge e n) - ↑n ^ d * M| ≤ δ * ↑n ^ d
  set B := (cellVolume e)⁻¹ * ∫ u, |w u|
  obtain ⟨ε, hε, hεδ⟩ := exists_pos_mul_lt hδ (1 + B)
  --> ε : ℝ;  hε : 0 < ε;  hεδ : (1 + B) * ε < δ
  obtain ⟨L, hL⟩ := (eventually_chargePotential_inside hρ hw hε).exists
  --> L : ℝ
  --> hL : ∀ (S : Set (Point d)) (r : Point d), MeasurableSet S → ball r L ⊆ S → |chargePotential w (uniformCharge (cellVolume e)⁻¹ S) r - (cellVolume e)⁻¹ * ∫ (u : Point d), w u| ≤ ε
  filter_upwards [eventually_exists_core he L hε] with n ⟨S, sub, hS, deep, large⟩
  --> n : ℕ;  S : Set (Point d);  sub : S ⊆ container e n;  hS : IsCompact S
  --> deep : ∀ y ∈ S, ball y L ⊆ container e n;  large : cellVolume e * ((1 - ε) * ↑n ^ d) ≤ volume.real S
  have hΛ := isCompact_container e n
  --> hΛ : IsCompact (container e n)
  set φ := chargePotential w (backgroundCharge e n)
  have hφ : IntegrableOn φ _ :=
    (locallyIntegrable_chargePotential hw.locallyIntegrable hΛ).integrableOn_isCompact hΛ
  --> hφ : IntegrableOn φ (container e n) volume
  have hM : IntegrableOn (fun _ => M) (container e n) := integrableOn_const hΛ.measure_ne_top
  -- The potential is within `ε` of `M` in the core, and within `B` of it in the thin rim.
  --> hM : IntegrableOn (fun x => M) (container e n) volume
  have core : ‖∫ r in S, (φ r - M)‖ ≤ ε * volume.real (container e n) := by
    grw [norm_setIntegral_le_of_norm_le_const (f := (φ · - M)) hS.measure_lt_top
      fun r hr => hL _ r hΛ.measurableSet (deep r hr), measureReal_mono sub hΛ.measure_ne_top]
  have rim : ‖∫ r in container e n \ S, (φ r - M)‖ ≤ B * volume.real (container e n \ S) :=
    norm_setIntegral_le_of_norm_le_const (measure_lt_top_of_subset sdiff_subset hΛ.measure_ne_top)
      fun r _ => (abs_chargePotential_sub hρ hw hΛ.measurableSet r).trans_le
        (abs_chargePotential_le hρ hw _ r)
  grw [setIntegral_sdiff hS.measurableSet (Integrable.sub' hφ hM) sub, ← norm_sub_norm_le, core,
    measureReal_sdiff sub hS.measurableSet hΛ.measure_ne_top, ← large, integral_sub hφ hM,
    setIntegral_const, volume_container he, smul_eq_mul, Real.norm_eq_abs] at rim
  --> rim : |(∫ (a : Point d) in container e n, φ a) - cellVolume e * ↑n ^ d * M| - ε * (cellVolume e * ↑n ^ d) ≤ B * (cellVolume e * ↑n ^ d - cellVolume e * ((1 - ε) * ↑n ^ d))
  calc _ = |((∫ r in container e n, φ r) - cellVolume e * n ^ d * M) / cellVolume e| := by
        rw [mutualEnergy, integral_uniformCharge hρ]
        --> ⊢ |((cellVolume e)⁻¹ * ∫ (y : Point d) in container e n, chargePotential w (backgroundCharge e n) y) - ↑n ^ d * M| = …
        congr 1
        --> ⊢ ((cellVolume e)⁻¹ * ∫ (y : Point d) in container e n, chargePotential w (backgroundCharge e n) y) - ↑n ^ d * M = ((∫ (r : Point d) in container e n, φ r) - cellVolume e * ↑n ^ d * M) / cellVolume e
        simp only [φ, field]
    _ ≤ δ * n ^ d := by
        grw [abs_div, abs_of_pos he, div_le_iff₀ he, ← hεδ]
        --> ⊢ |(∫ (r : Point d) in container e n, φ r) - cellVolume e * ↑n ^ d * M| ≤ (1 + B) * ε * ↑n ^ d * cellVolume e
        linarith

end Jellium

end Coulomb.Bulk

section Coulomb.Confinement

/-! # The background confines the electrons

No wall keeps the electrons inside the container. But if a finite fraction of them leaves it, or
gathers at its boundary, then its core is charged, and the long range of `1 / r` makes this cost
more than any multiple of the number of electrons. To prove it, we take a wide band of the Gaussians
in `1 / r` and use a small uniform charge on the core as a test charge. -/

open MeasureTheory Set Filter Metric Real

namespace Jellium

variable {d N : ℕ} {e : Fin d → Point d} {g : Point d → ℝ} {S : Set (Point d)} {ρ D : ℝ}

open Classical in
/-- The number of particles that are outside `S` or within `D` of its boundary. -/
noncomputable def strayCount (S : Set (Point d)) (D : ℝ) (x : Config d N) : ℕ :=
  Finset.card {i | ¬ball (x i) D ⊆ S}

/-- A sum over the particles, if each stray one adds at most `b` more than the others may. -/
theorem sum_le_strayCount {φ : Point d → ℝ} {a b : ℝ} (inside : ∀ r, ball r D ⊆ S → φ r ≤ a)
    (outside : ∀ r, ¬ball r D ⊆ S → φ r ≤ a + b) (x : Config d N) :
    ∑ i, φ (x i) ≤ N * a + b * strayCount S D x := by
  classical
  calc _ ≤ ∑ i, (a + b * if ¬ball (x i) D ⊆ S then 1 else 0) :=
        Finset.sum_le_sum fun i _ => by split_ifs with h <;> simp [inside, outside, h]
    _ = _ := by
        rw [Finset.sum_add_distrib, ← Finset.mul_sum, Finset.sum_boole]
        --> ⊢ ∑ x, a + b * ↑{x_1 | ¬ball (x x_1) D ⊆ S}.card = ↑N * a + b * ↑(strayCount S D x)
        simp [strayCount]

theorem chargePotential_le_of_nonneg (hρ : 0 ≤ ρ) (hg : Integrable g) (pos : ∀ r, 0 ≤ g r)
    (r : Point d) : chargePotential g (uniformCharge ρ S) r ≤ ρ * ∫ u, g u := by
  simpa only [abs_of_nonneg (pos _)] using le_of_abs_le (abs_chargePotential_le hρ hg S r)

/-- For a repulsive kernel, only the attraction to the background lowers the energy. -/
theorem le_jelliumEnergy_of_nonneg (hρ : 0 ≤ ρ) (hg : Integrable g) (pos : ∀ r, 0 ≤ g r)
    (x : Config d N) : -(N * (ρ * ∫ u, g u)) ≤ jelliumEnergy g (uniformCharge ρ S) x := by
  have pairs : 0 ≤ pairEnergy g x :=
    Finset.sum_nonneg fun _ _ => Finset.sum_nonneg fun _ _ => pos _
  have self : 0 ≤ mutualEnergy g (uniformCharge ρ S) (uniformCharge ρ S) :=
    integral_nonneg fun _ => integral_nonneg fun _ => pos _
  grw [jelliumEnergy, ← pairs, ← self, chargePotential_le_of_nonneg hρ hg pos]
  --> ⊢ -(↑N * (ρ * ∫ (u : Point d), g u)) ≤ (0 - ∑ i, ρ * ∫ (u : Point d), g u) + 0 / 2
  simp

/-- A repulsive kernel of positive type with `ρ * ∫ g = m ^ 2` charges about `m` for each stray
electron. -/
theorem IsPositiveType.eventually_strayCount_le (h : IsPositiveType g) (he : 0 < cellVolume e)
    (hg : Integrable g) (pos : ∀ r, 0 ≤ g r) {m : ℝ} (hm : 1 ≤ m)
    (total : (cellVolume e)⁻¹ * ∫ u, g u = m ^ 2) (D : ℝ) :
    ∀ᶠ n : ℕ in atTop, ∀ x : Config d (n ^ d), (m - 1) * strayCount (container e n) D x -
      n ^ d * (5 + g 0) / 2 ≤ jelliumEnergy g (backgroundCharge e n) x := by
  have hρ := inv_nonneg.2 he.le
  --> hρ : 0 ≤ (cellVolume e)⁻¹
  have hm₂ : 0 ≤ m ^ 2 - 1 := by nlinarith
  obtain ⟨L, outside, inside⟩ := ((eventually_chargePotential_outside hρ hg one_pos).and
    (eventually_chargePotential_inside hρ hg one_pos)).exists
  --> L : ℝ
  --> outside : ∀ (S : Set (Point d)) (r : Point d), Disjoint (ball r L) S → |chargePotential g (uniformCharge (cellVolume e)⁻¹ S) r| ≤ 1
  --> inside : ∀ (S : Set (Point d)) (r : Point d), MeasurableSet S → ball r L ⊆ S → |chargePotential g (uniformCharge (cellVolume e)⁻¹ S) r - (cellVolume e)⁻¹ * ∫ (u : Point d), g u| ≤ 1
  filter_upwards [eventually_exists_core he (|D| + L) (δ := (m ^ 2)⁻¹) (by positivity)]
    with n ⟨S, sub, hS, deep, large⟩ x
  --> n : ℕ;  S : Set (Point d);  sub : S ⊆ container e n;  hS : IsCompact S
  --> deep : ∀ y ∈ S, ball y (|D| + L) ⊆ container e n
  --> large : cellVolume e * ((1 - (m ^ 2)⁻¹) * ↑n ^ d) ≤ volume.real S;  x : Config d (n ^ d)
  have hΛ := isCompact_container e n
  --> hΛ : IsCompact (container e n)
  have := isFiniteMeasure_uniformCharge (cellVolume e)⁻¹ hS
  -- The test charge is `τ / m`, where `τ` is the background in the core.
  --> this : IsFiniteMeasure (uniformCharge (cellVolume e)⁻¹ S)
  set τ := uniformCharge (cellVolume e)⁻¹ S
  have top (r) : chargePotential g τ r ≤ m ^ 2 := total ▸ chargePotential_le_of_nonneg hρ hg pos r
  -- A stray electron is far from the core, so it feels at most `1` in place of `m ^ 2`.
  have electrons := sum_le_strayCount (S := container e n) (D := D) (b := 1 - m ^ 2)
    (fun r _ => top r) (fun r hr => by
      --> r : Point d;  hr : ¬ball r D ⊆ container e n  ⊢ chargePotential g τ r ≤ m ^ 2 + (1 - m ^ 2)
      rw [add_sub_cancel]
      --> ⊢ chargePotential g τ r ≤ 1
      refine le_of_abs_le (outside S r (disjoint_left.2 fun y hy hyS => hr ?_))
      --> y : Point d;  hy : y ∈ ball r L;  hyS : y ∈ S  ⊢ ball r D ⊆ container e n
      exact (ball_subset_ball' (add_le_add (le_abs_self D) (mem_ball'.1 hy).le)).trans
        (deep y hyS)) x
  --> electrons : ∑ i, chargePotential g τ (x i) ≤ ↑(n ^ d) * m ^ 2 + (1 - m ^ 2) * ↑(strayCount (container e n) D x)
  have self : mutualEnergy g τ τ ≤ m ^ 2 * n ^ d := by
    refine (integral_mono (integrable_chargePotential hg.locallyIntegrable hS)
      (integrable_const _) top).trans ?_
    --> ⊢ ∫ (x : Point d), m ^ 2 ∂uniformCharge (cellVolume e)⁻¹ S ≤ m ^ 2 * ↑n ^ d
    grw [integral_uniformCharge hρ, setIntegral_const, smul_eq_mul,
      measureReal_mono sub hΛ.measure_ne_top, volume_container he]
    --> ⊢ (cellVolume e)⁻¹ * (cellVolume e * ↑n ^ d * m ^ 2) ≤ m ^ 2 * ↑n ^ d
    exact le_of_eq (by field_simp)
  -- The core holds nearly all the charge, and feels nearly the potential of an infinite background.
  have cross : (m ^ 2 - 2) * n ^ d ≤ mutualEnergy g τ (backgroundCharge e n) := by
    have near (r) (hr : r ∈ S) : m ^ 2 - 1 ≤ chargePotential g (backgroundCharge e n) r :=
      total ▸ sub_le_of_abs_sub_le_left
        (inside _ r hΛ.measurableSet ((ball_subset_ball (by simp)).trans (deep r hr)))
    grw [mutualEnergy, integral_uniformCharge hρ, ← setIntegral_ge_of_const_le_real
      hS.measurableSet hS.measure_ne_top near
      ((locallyIntegrable_chargePotential hg.locallyIntegrable hΛ).integrableOn_isCompact hS),
      ← large]
    --> ⊢ (m ^ 2 - 2) * ↑n ^ d ≤ (cellVolume e)⁻¹ * ((m ^ 2 - 1) * (cellVolume e * ((1 - (m ^ 2)⁻¹) * ↑n ^ d)))
    field_simp
    --> ⊢ m ^ 2 * (m ^ 2 - 2) * ↑n ^ d ≤ ↑n ^ d * (m ^ 2 - 1) ^ 2
    linarith [show (0 : ℝ) ≤ n ^ d by positivity]
  grw [← h.response_le_jelliumEnergy (backgroundCharge e n) τ m⁻¹ x, electrons, self, ← cross]
  --> ⊢ … ≤ m⁻¹ * ((m ^ 2 - 2) * ↑n ^ d - (↑(n ^ d) * m ^ 2 + (1 - m ^ 2) * ↑(strayCount (container e n) D x))) - m⁻¹ ^ 2 / 2 * (m ^ 2 * ↑n ^ d) - ↑(n ^ d) * g 0 / 2
  push_cast
  --> ⊢ … ≤ m⁻¹ * ((m ^ 2 - 2) * ↑n ^ d - (↑n ^ d * m ^ 2 + …)) - m⁻¹ ^ 2 / 2 * (m ^ 2 * ↑n ^ d) - ↑n ^ d * g 0 / 2
  field_simp
  --> ⊢ m * (… * 2 - ↑n ^ d * (5 + g 0)) ≤ 2 * (↑n ^ d * (m ^ 2 - 2) - (m ^ 2 * ↑n ^ d + ↑(strayCount (container e n) D x) * (1 - m ^ 2))) - m * ↑n ^ d - m * ↑n ^ d * g 0
  linarith [mul_nonneg (sub_nonneg.2 hm)
    (show (0 : ℝ) ≤ strayCount (container e n) D x + 2 * n ^ d by positivity)]

/-- The Coulomb kernel is not integrable, so its wide bands have large integrals. -/
theorem exists_integral_coulombBand_ge (hd : 2 ≤ d) (M : ℝ) : ∃ α ∈ Ioc 0 1,
    Integrable (coulombBand (d := d) (Ioc α 1)) ∧ M ≤ ∫ r : Point d, coulombBand (Ioc α 1) r := by
  have : NeZero d := ⟨by omega⟩
  have hd₁ : 0 < d - 1 := by omega
  have lim : Tendsto (fun α => 2 / (d - 1 : ℕ) * (√π / α) ^ (d - 1)) (nhdsWithin 0 (Ioi 0)) atTop :=
    ((tendsto_pow_atTop hd₁.ne').comp (tendsto_inv_nhdsGT_zero.const_mul_atTop
      (sqrt_pos.2 pi_pos))).const_mul_atTop (by positivity)
  obtain ⟨α, large, hα⟩ := ((lim.eventually_ge_atTop (M + ∫ r : Point d, ewaldShort 1 r)).and
    (Ioc_mem_nhdsGT one_pos)).exists
  --> α : ℝ;  large : M + ∫ (r : Point d), ewaldShort 1 r ≤ 2 / ↑(d - 1) * (√π / α) ^ (d - 1)
  --> hα : 0 < α ∧ α ≤ 1
  have band : ewaldShort α - ewaldShort 1 =ᵐ[volume] coulombBand (d := d) (Ioc α 1) :=
    (Measure.ae_ne _ 0).mono fun r hr => sub_eq_of_eq_add (ewaldShort_eq_add hα.2 hr)
  have h₁ := integrable_ewaldShort hd hα.1
  --> h₁ : Integrable (ewaldShort α) volume
  have h₂ := integrable_ewaldShort hd one_pos
  --> h₂ : Integrable (ewaldShort 1) volume
  refine ⟨α, hα, (h₁.sub h₂).congr band, ?_⟩
  --> ⊢ M ≤ ∫ (r : Point d), coulombBand (Ioc α 1) r
  rwa [← integral_congr_ae band, integral_sub' h₁ h₂, integral_ewaldShort hd hα.1,
    le_sub_iff_add_le]

/-- The long-range part of `1 / r` confines the electrons on its own. A wide band of its Gaussians
pays for the strays, and the still wider ones are of positive type. -/
theorem eventually_strayCount_le_ewaldLong (hd : 2 ≤ d) (he : 0 < cellVolume e) (D K : ℝ) :
    ∀ᶠ n : ℕ in atTop, ∀ x : Config d (n ^ d),
      K * strayCount (container e n) D x - (5 + 2 / √π) / 2 * n ^ d ≤
        jelliumEnergy (ewaldLong 1) (backgroundCharge e n) x := by
  obtain ⟨α, hα, int, large⟩ := exists_integral_coulombBand_ge hd (cellVolume e * (|K| + 1) ^ 2)
  --> α : ℝ;  hα : α ∈ Ioc 0 1;  int : Integrable (coulombBand (Ioc α 1)) volume
  --> large : cellVolume e * (|K| + 1) ^ 2 ≤ ∫ (r : Point d), coulombBand (Ioc α 1) r
  rw [← le_inv_mul_iff₀ he] at large
  --> large : (|K| + 1) ^ 2 ≤ (cellVolume e)⁻¹ * ∫ (r : Point d), coulombBand (Ioc α 1) r
  have hm := le_sqrt_of_sq_le large
  --> hm : |K| + 1 ≤ √((cellVolume e)⁻¹ * ∫ (r : Point d), coulombBand (Ioc α 1) r)
  have long := isPositiveType_coulombBand (d := d) le_rfl
  --> long : ∀ (β : ℝ), IsPositiveType (coulombBand (Ioc 0 β))
  have band : coulombBand (d := d) (Ioc α 1) = ewaldLong 1 - ewaldLong α := by
    ext r
    --> r : Point d  ⊢ coulombBand (Ioc α 1) r = (ewaldLong 1 - ewaldLong α) r
    simp only [coulombBand, Pi.sub_apply, ← mul_sub, ← intervalIntegral.integral_of_le, hα.1.le,
      hα.2, zero_le_one]
    --> ⊢ 2 / √π * ∫ (t : ℝ) in α..1, rexp (-t ^ 2 * ‖r‖ ^ 2) = 2 / √π * ((∫ (t : ℝ) in 0..1, rexp (-t ^ 2 * ‖r‖ ^ 2)) - ∫ (t : ℝ) in 0..α, rexp (-t ^ 2 * ‖r‖ ^ 2))
    rw [intervalIntegral.integral_interval_sub_left] <;>
      exact Continuous.intervalIntegrable (by fun_prop) _ _
  filter_upwards [(isPositiveType_coulombBand hα.1.le 1).eventually_strayCount_le he int
    (coulombBand_nonneg _) (le_trans (by simp) hm) (sq_sqrt ((sq_nonneg _).trans large)).symm D]
    with n hn x
  --> n : ℕ
  --> hn : ∀ (x : Config d (n ^ d)), (√((cellVolume e)⁻¹ * ∫ (r : Point d), coulombBand (Ioc α 1) r) - 1) * ↑(strayCount (container e n) D x) - ↑n ^ d * (5 + coulombBand (Ioc α 1) 0) / 2 ≤ jelliumEnergy (coulombBand (Ioc α 1)) (backgroundCharge e n) x
  --> x : Config d (n ^ d)
  have := hn x
  --> this : (√((cellVolume e)⁻¹ * ∫ (r : Point d), coulombBand (Ioc α 1) r) - 1) * ↑(strayCount (container e n) D x) - ↑n ^ d * (5 + coulombBand (Ioc α 1) 0) / 2 ≤ jelliumEnergy (coulombBand (Ioc α 1)) (backgroundCharge e n) x
  grw [← hm, ← le_abs_self K, coulombBand_Ioc_zero hα.2, band,
    jelliumEnergy_sub (long 1).locallyIntegrable (long α).locallyIntegrable,
    ← (long α).le_jelliumEnergy _ x, coulombBand_Ioc_zero hα.1.le, Nat.cast_pow] at this
  --> this : (K + 1 - 1) * ↑(strayCount (container e n) D x) - ↑n ^ d * (5 + 2 / √π * (1 - α)) / 2 ≤ jelliumEnergy (coulombBand (Ioc 0 1)) (backgroundCharge e n) x - -(↑n ^ d * (2 / √π * (α - 0)) / 2)
  linarith

/-- **Confinement.** In a large container, the Coulomb energy pays any price `K` for each stray
electron, and is still bounded below by a fixed multiple of the number of electrons. -/
theorem exists_strayCount_le_coulombEnergy (hd : 2 ≤ d) (he : 0 < cellVolume e) :
    ∃ C : ℝ, ∀ D K : ℝ, ∀ᶠ n : ℕ in atTop, ∀ x : Config d (n ^ d), x.Injective →
      K * strayCount (container e n) D x - C * n ^ d ≤ coulombEnergy e n x := by
  have : NeZero d := ⟨by omega⟩
  refine ⟨(5 + 2 / √π) / 2 + (cellVolume e)⁻¹ * ∫ r : Point d, ewaldShort 1 r, fun D K => ?_⟩
  --> D K : ℝ
  --> ⊢ ∀ᶠ (n : ℕ) in atTop, ∀ (x : Config d (n ^ d)), Function.Injective x → … - ((5 + 2 / √π) / 2 + (cellVolume e)⁻¹ * ∫ (r : Point d), ewaldShort 1 r) * ↑n ^ d ≤ coulombEnergy e n x
  have short := integrable_ewaldShort hd one_pos
  --> short : Integrable (ewaldShort 1) volume
  filter_upwards [eventually_strayCount_le_ewaldLong hd he D K] with n long x hx
  --> n : ℕ
  --> long : ∀ (x : Config d (n ^ d)), K * ↑(strayCount (container e n) D x) - (5 + 2 / √π) / 2 * ↑n ^ d ≤ jelliumEnergy (ewaldLong 1) (backgroundCharge e n) x
  --> x : Config d (n ^ d);  hx : Function.Injective x
  rw [coulombEnergy_eq_jelliumEnergy he,
    jelliumEnergy_eq_add (fun _ => coulombKernel_eq_ewald zero_le_one)
      (isPositiveType_coulombBand le_rfl 1).locallyIntegrable short.locallyIntegrable
      (isCompact_container e n) hx]
  --> ⊢ … ≤ jelliumEnergy (fun x => ewaldLong 1 x) (uniformCharge (cellVolume e)⁻¹ (container e n)) x + jelliumEnergy (fun x => ewaldShort 1 x) (uniformCharge (cellVolume e)⁻¹ (container e n)) x
  grw [← long x, ← le_jelliumEnergy_of_nonneg (inv_nonneg.2 he.le) short (coulombBand_nonneg _),
    Nat.cast_pow]
  --> ⊢ … ≤ K * ↑(strayCount (container e n) D x) - (5 + 2 / √π) / 2 * ↑n ^ d + -(↑n ^ d * ((cellVolume e)⁻¹ * ∫ (u : Point d), ewaldShort 1 u))
  linarith

end Jellium

end Coulomb.Confinement

/-! # Part 2. Barta's inequality

Any guess at `∇ψ / ψ` turns the kinetic energy into a potential, whose infimum is a lower bound. A
first reading can skip `Barta.WeakDeriv`, which lets the guess have kinks.
-/

section Barta.WeakDeriv

/-! # Integration by parts for rough functions

Locally Lipschitz functions can be integrated by parts. A lower bound on the divergence of a bounded
vector field extends across a subspace of codimension two or more, since no flux can escape through
it. -/

open MeasureTheory Set Filter Metric Topology

namespace Jellium

variable {E : Type*} [NormedAddCommGroup E] [NormedSpace ℝ E] {U : Set E} {f f' φ G : E → ℝ}
  {F : E → E} {v : E}

/-- `φ` is continuously differentiable, with compact support in `U`. -/
structure IsTestOn (U : Set E) (φ : E → ℝ) : Prop where
  contDiff : ContDiff ℝ 1 φ
  compact : HasCompactSupport φ
  subset : tsupport φ ⊆ U

theorem IsTestOn.hasFDerivAt (h : IsTestOn U φ) (x : E) : HasFDerivAt φ (fderiv ℝ φ x) x :=
  (h.contDiff.differentiable one_ne_zero x).hasFDerivAt

/-- A cutoff that removes a neighbourhood of the origin. The bound on its derivative is invariant
under rescaling. -/
theorem exists_cutoff_origin (d : ℕ) : ∃ (θ : Point d → ℝ) (C : ℝ), ContDiff ℝ 1 θ ∧
    (∀ r, θ r ∈ Icc 0 1) ∧ 0 ∉ tsupport θ ∧ (∀ r, 2 < ‖r‖ → θ r = 1 ∧ fderiv ℝ θ r = 0) ∧
    ∀ r, ‖fderiv ℝ θ r‖ * ‖r‖ ≤ C := by
  let b : ContDiffBump (0 : Point d) := ⟨1, 2, one_pos, one_lt_two⟩
  obtain ⟨C, hC⟩ := ((b.contDiff (n := 1).continuous_fderiv one_ne_zero).norm.mul
    continuous_norm).bounded_above_of_compact_support (b.hasCompactSupport.fderiv ℝ).norm.mul_right
  --> C : ℝ;  hC : ∀ (x : Point d), ‖((fun x => ‖fderiv ℝ (↑b) x‖) * fun a => ‖a‖) x‖ ≤ C
  refine ⟨fun r => 1 - b r, C, contDiff_const.sub b.contDiff, by simp [b.le_one, b.nonneg],
    notMem_tsupport_iff_eventuallyEq.2 (b.eventuallyEq_one.mono fun r hr => by simp [hr]),
    fun r hr => ?_, by simpa [fderiv_const_sub] using hC⟩
  --> r : Point d;  hr : 2 < ‖r‖  ⊢ (fun r => 1 - ↑b r) r = 1 ∧ fderiv ℝ (fun r => 1 - ↑b r) r = 0
  have : r ∉ tsupport b := by simpa [b.tsupport_eq] using hr
  simp [fderiv_const_sub, image_eq_zero_of_notMem_tsupport this, fderiv_of_notMem_tsupport ℝ this]

variable [MeasureSpace E]

/-- On `U`, `f'` is the derivative of `f` along `v`, in the sense of distributions. -/
structure HasWeakDerivOn (U : Set E) (f f' : E → ℝ) (v : E) : Prop where
  integrable ⦃φ : E → ℝ⦄ : IsTestOn U φ → Integrable fun x => f' x * φ x + f x * fderiv ℝ φ x v
  integral_eq ⦃φ : E → ℝ⦄ : IsTestOn U φ → ∫ x, f' x * φ x + f x * fderiv ℝ φ x v = 0

/-- On `U`, the divergence of `F` is at least `G`, in the sense of distributions. -/
def DivergenceAtLeast (U : Set E) (F : E → E) (G : E → ℝ) : Prop :=
  ∀ φ, IsTestOn U φ → (∀ x, 0 ≤ φ x) → ∫ x, G x * φ x + fderiv ℝ φ x (F x) ≤ 0

theorem DivergenceAtLeast.mono {U' : Set E} (h : DivergenceAtLeast U F G) (sub : U' ⊆ U) :
    DivergenceAtLeast U' F G :=
  fun φ hφ => h φ ⟨hφ.contDiff, hφ.compact, hφ.subset.trans sub⟩

variable [BorelSpace E] [FiniteDimensional ℝ E]

omit [FiniteDimensional ℝ E] in
theorem IsTestOn.integrable_mul (h : IsTestOn U φ) (hf : LocallyIntegrableOn f U) :
    Integrable fun x => f x * φ x :=
  ((hf.integrableOn_compact_subset h.subset h.compact).mul_continuousOn
    h.contDiff.continuous.continuousOn h.compact).integrable_of_forall_notMem_eq_zero
    fun x hx => by simp [image_eq_zero_of_notMem_tsupport hx]

omit [FiniteDimensional ℝ E] in
theorem IsTestOn.integrable_mul_fderiv (h : IsTestOn U φ) (hf : LocallyIntegrableOn f U) (v : E) :
    Integrable fun x => f x * fderiv ℝ φ x v :=
  ((hf.integrableOn_compact_subset h.subset h.compact).mul_continuousOn
    ((h.contDiff.continuous_fderiv one_ne_zero).clm_apply continuous_const).continuousOn
    h.compact).integrable_of_forall_notMem_eq_zero
    fun x hx => by simp [fderiv_of_notMem_tsupport ℝ hx]

theorem IsTestOn.integrable_divergence (h : IsTestOn U φ) (hF : LocallyIntegrable F)
    (hG : LocallyIntegrable G) : Integrable fun x => G x * φ x + fderiv ℝ φ x (F x) := by
  have hφ' := h.contDiff.continuous_fderiv one_ne_zero
  --> hφ' : Continuous[PseudoMetricSpace.toUniformSpace.toTopologicalSpace, _] (fderiv ℝ φ)
  refine (h.integrable_mul (hG.locallyIntegrableOn U)).add <|
    (hF.integrable_smul_left_of_hasCompactSupport hφ'.norm (h.compact.fderiv ℝ).norm).mono
    ((ContinuousLinearMap.id ℝ (E →L[ℝ] ℝ)).aestronglyMeasurable_comp₂ hφ'.aestronglyMeasurable
      hF.aestronglyMeasurable) (.of_forall fun x => ?_)
  --> x : E  ⊢ ‖(fderiv ℝ φ x) (F x)‖ ≤ ‖‖fderiv ℝ φ x‖ • F x‖
  simpa [norm_smul] using (fderiv ℝ φ x).le_opNorm (F x)

/-- **Removable singularities.** A bound on the divergence extends across the kernel of `L`. For a
bounded field, `flux` holds if that kernel has a codimension of two or more. -/
theorem DivergenceAtLeast.of_off_ker {d : ℕ} (L : E →L[ℝ] Point d)
    (h : DivergenceAtLeast {x ∈ U | L x ≠ 0} F G) (hF : LocallyIntegrable F)
    (hG : LocallyIntegrable G) (hL : ∀ᵐ x, L x ≠ 0)
    (flux : LocallyIntegrable fun x => ‖F x‖ / ‖L x‖) : DivergenceAtLeast U F G := by
  intro φ hφ pos
  --> φ : E → ℝ;  hφ : IsTestOn U φ;  pos : ∀ (x : E), 0 ≤ φ x
  --> ⊢ ∫ (x : E), G x * φ x + (fderiv ℝ φ x) (F x) ≤ 0
  obtain ⟨θ, C, hθ, range, zero, one, bound⟩ := exists_cutoff_origin d
  -- Cut a tube of radius about `1 / m` out of the test function, and let `m` grow.
  --> θ : Point d → ℝ;  C : ℝ;  hθ : ContDiff ℝ 1 θ;  range : ∀ (r : Point d), θ r ∈ Icc 0 1
  --> zero : 0 ∉ tsupport θ;  one : ∀ (r : Point d), 2 < ‖r‖ → θ r = 1 ∧ fderiv ℝ θ r = 0
  --> bound : ∀ (r : Point d), ‖fderiv ℝ θ r‖ * ‖r‖ ≤ C
  let cut (m : ℝ) (x : E) := φ x * θ (m • L x)
  have test (m) : IsTestOn {x ∈ U | L x ≠ 0} (cut m) := by
    refine ⟨hφ.contDiff.mul (by fun_prop), hφ.compact.mul_right,
      fun x hx => ⟨hφ.subset (tsupport_mul_subset_left hx), fun h0 => zero ?_⟩⟩
    --> x : E;  hx : x ∈ tsupport (cut m);  h0 : L x = 0  ⊢ 0 ∈ tsupport θ
    simpa [h0] using
      tsupport_comp_subset_preimage θ (m • L).continuous (tsupport_mul_subset_right hx)
  have leibniz (m x) : G x * cut m x + fderiv ℝ (cut m) x (F x) = θ (m • L x) *
      (G x * φ x + fderiv ℝ φ x (F x)) + m * fderiv ℝ θ (m • L x) (L (F x)) * φ x := by
    rw [HasFDerivAt.fderiv (f := cut m) ((hφ.hasFDerivAt x).mul
      ((hθ.differentiable one_ne_zero _).hasFDerivAt.comp x (m • L).hasFDerivAt))]
    --> ⊢ G x * cut m x + (φ x • fderiv ℝ θ (m • L x) ∘SL (m • L) + θ (m • L x) • fderiv ℝ φ x) (F x) = …
    simp [cut]
    --> ⊢ G x * (φ x * θ (m • L x)) + (φ x * (m * (fderiv ℝ θ (m • L x)) (L (F x))) + θ (m • L x) * (fderiv ℝ φ x) (F x)) = …
    ring
  refine le_of_tendsto' (x := atTop) (tendsto_integral_filter_of_dominated_convergence _
    (.of_forall fun m => ((test m).integrable_divergence hF hG).1) (.of_forall fun m => ?_)
    ((hφ.integrable_divergence hF hG).norm.fun_add
      ((hφ.integrable_mul (flux.locallyIntegrableOn U)).const_mul (C * ‖L‖))) ?_)
    fun m => h _ (test m) fun x => mul_nonneg (pos x) (range _).1
  -- The cutoff's derivative is at most a multiple of `1 / ‖L x‖`, so `flux` dominates its term.
  --> m : ℝ
  --> ⊢ ∀ᵐ (a : E), ‖G a * cut m a + (fderiv ℝ (cut m) a) (F a)‖ ≤ ‖G a * φ a + (fderiv ℝ φ a) (F a)‖ + C * ‖L‖ * (‖F a‖ / ‖L a‖ * φ a)
  · filter_upwards [hL] with x hx
    --> x : E;  hx : L x ≠ 0
    --> ⊢ ‖G x * cut m x + (fderiv ℝ (cut m) x) (F x)‖ ≤ ‖G x * φ x + (fderiv ℝ φ x) (F x)‖ + C * ‖L‖ * (‖F x‖ / ‖L x‖ * φ x)
    have := pos x
    --> this : 0 ≤ φ x
    rw [leibniz]
    --> ⊢ ‖θ (m • L x) * (G x * φ x + (fderiv ℝ φ x) (F x)) + m * (fderiv ℝ θ (m • L x)) (L (F x)) * φ x‖ ≤ …
    refine norm_add_le_of_le ?_ ?_
    --> ⊢ ‖θ (m • L x) * (G x * φ x + (fderiv ℝ φ x) (F x))‖ ≤ ‖G x * φ x + (fderiv ℝ φ x) (F x)‖
    · grw [norm_mul, Real.norm_of_nonneg (range _).1, (range _).2, one_mul]
    --> ⊢ ‖m * (fderiv ℝ θ (m • L x)) (L (F x)) * φ x‖ ≤ C * ‖L‖ * (‖F x‖ / ‖L x‖ * φ x)
    · grw [norm_mul, norm_mul, ContinuousLinearMap.le_opNorm, L.le_opNorm (F x),
        ← bound (m • L x), norm_smul, Real.norm_of_nonneg this]
      --> ⊢ ‖m‖ * (‖fderiv ℝ θ (m • L x)‖ * (‖L‖ * ‖F x‖)) * φ x ≤ ‖fderiv ℝ θ (m • L x)‖ * (‖m‖ * ‖L x‖) * ‖L‖ * (‖F x‖ / ‖L x‖ * φ x)
      exact le_of_eq (by field_simp)
  --> ⊢ ∀ᵐ (a : E), Tendsto (fun n => G a * cut n a + (fderiv ℝ (cut n) a) (F a)) atTop (𝓝 (G a * φ a + (fderiv ℝ φ a) (F a)))
  · filter_upwards [hL] with x hx
    --> x : E;  hx : L x ≠ 0
    --> ⊢ Tendsto (fun n => G x * cut n x + (fderiv ℝ (cut n) x) (F x)) atTop (𝓝 (G x * φ x + (fderiv ℝ φ x) (F x)))
    refine tendsto_nhds_of_eventually_eq ?_
    --> ⊢ ∀ᶠ (x' : ℝ) in atTop, G x * cut x' x + (fderiv ℝ (cut x') x) (F x) = G x * φ x + (fderiv ℝ φ x) (F x)
    filter_upwards [(tendsto_abs_atTop_atTop.atTop_mul_const
      (norm_pos_iff.2 hx)).eventually_gt_atTop 2] with m hm
    --> m : ℝ;  hm : 2 < |m| * ‖L x‖
    --> ⊢ G x * cut m x + (fderiv ℝ (cut m) x) (F x) = G x * φ x + (fderiv ℝ φ x) (F x)
    simp [leibniz, one (m • L x) (by simpa [norm_smul] using hm)]

variable [(volume : Measure E).IsAddHaarMeasure]

/-- Locally Lipschitz functions can be integrated by parts. -/
theorem hasWeakDerivOn_of_locallyLipschitzOn (hU : IsOpen U) (hf : LocallyLipschitzOn U f) (v : E) :
    HasWeakDerivOn U f (lineDeriv ℝ f · v) v := by
  -- Near the support of a test function, `f` agrees with a globally Lipschitz function.
  suffices ∀ φ, IsTestOn U φ → ∃ g K, LipschitzWith K g ∧ ∀ x, lineDeriv ℝ f x v * φ x +
      f x * fderiv ℝ φ x v = lineDeriv ℝ g x v * φ x + g x * fderiv ℝ φ x v by
    --> this : ∀ (φ : E → ℝ), IsTestOn U φ → ∃ g K, LipschitzWith K g ∧ ∀ (x : E), lineDeriv ℝ f x v * φ x + f x * (fderiv ℝ φ x) v = lineDeriv ℝ g x v * φ x + g x * (fderiv ℝ φ x) v
    constructor
    --> ⊢ ∀ ⦃φ : E → ℝ⦄, IsTestOn U φ → Integrable (fun x => lineDeriv ℝ f x v * φ x + f x * (fderiv ℝ φ x) v) volume
    all_goals
      intro φ hφ
      obtain ⟨g, K, hg, eq⟩ := this φ hφ
      have h₁ := hφ.integrable_mul ((hg.locallyIntegrable_lineDeriv v).locallyIntegrableOn U)
      have h₂ := hφ.integrable_mul_fderiv (hg.continuous.locallyIntegrable.locallyIntegrableOn U) v
      simp only [eq]
    --> φ : E → ℝ;  hφ : IsTestOn U φ;  g : E → ℝ;  K : NNReal;  hg : LipschitzWith K g
    --> eq : ∀ (x : E), lineDeriv ℝ f x v * φ x + f x * (fderiv ℝ φ x) v = lineDeriv ℝ g x v * φ x + g x * (fderiv ℝ φ x) v
    --> h₁ : Integrable (fun x => lineDeriv ℝ g x v * φ x) volume
    --> h₂ : Integrable (fun x => g x * (fderiv ℝ φ x) v) volume
    --> ⊢ Integrable (fun x => lineDeriv ℝ g x v * φ x + g x * (fderiv ℝ φ x) v) volume
    · exact h₁.add h₂
    --> φ : E → ℝ;  hφ : IsTestOn U φ;  g : E → ℝ;  K : NNReal;  hg : LipschitzWith K g
    --> eq : ∀ (x : E), lineDeriv ℝ f x v * φ x + f x * (fderiv ℝ φ x) v = lineDeriv ℝ g x v * φ x + g x * (fderiv ℝ φ x) v
    --> h₁ : Integrable (fun x => lineDeriv ℝ g x v * φ x) volume
    --> h₂ : Integrable (fun x => g x * (fderiv ℝ φ x) v) volume
    --> ⊢ ∫ (x : E), lineDeriv ℝ g x v * φ x + g x * (fderiv ℝ φ x) v = 0
    · obtain ⟨_, lip⟩ := hφ.contDiff.lipschitzWith_of_hasCompactSupport hφ.compact one_ne_zero
      --> lip : LipschitzWith w✝ φ
      rw [integral_add h₁ h₂, hg.integral_lineDeriv_mul_eq lip hφ.compact]
      --> ⊢ (∫ (x : E), lineDeriv ℝ φ x (-v) * g x) + ∫ (a : E), g a * (fderiv ℝ φ a) v = 0
      simp [(hφ.hasFDerivAt _).differentiableAt.lineDeriv_eq_fderiv, integral_neg, mul_comm]
  intro φ hφ
  --> φ : E → ℝ;  hφ : IsTestOn U φ
  obtain ⟨S, hS, inner, outer⟩ := exists_compact_between hφ.compact hU hφ.subset
  --> S : Set E;  hS : IsCompact S;  inner : tsupport φ ⊆ interior S;  outer : S ⊆ U
  obtain ⟨K, hK⟩ := (hf.mono outer).exists_lipschitzOnWith_of_compact hS
  --> K : NNReal;  hK : LipschitzOnWith K f S
  obtain ⟨g, hg, eq⟩ := hK.extend_real
  --> g : E → ℝ;  hg : LipschitzWith K g;  eq : EqOn f g S
  refine ⟨g, K, hg, fun x => ?_⟩
  --> x : E
  by_cases hx : x ∈ tsupport φ
  --> hx : x ∈ tsupport φ
  · have near := eq.eventuallyEq_of_mem (mem_interior_iff_mem_nhds.1 (inner hx))
    --> near : f =ᶠ[𝓝 x] g
    rw [near.lineDeriv_eq, near.eq_of_nhds]
  --> hx : x ∉ tsupport φ
  · simp [image_eq_zero_of_notMem_tsupport hx, fderiv_of_notMem_tsupport ℝ hx]

end Jellium

end Barta.WeakDeriv

section Barta.Inequality

/-! # Barta's inequality for rough vector fields

For any vector field `F` on configuration space, expanding `0 ≤ ∫ ‖∇ψ + F ψ‖ ^ 2` and integrating by
parts shows that the mean energy is at least the infimum of the local energy
`V + div F / 2 - ‖F‖ ^ 2 / 2`. It is sharp for `F = -∇ log ψ₀`, where `ψ₀` is the ground state.

In two or more dimensions, `F` only has to stay bounded where particles meet. -/

open MeasureTheory Set Filter

namespace Jellium

variable {d N : ℕ} {F : Config d N → Config d N} {V G ψ : Config d N → ℝ} {E : ℝ}

/-- The displacement of particle `i` along axis `k`. -/
noncomputable abbrev axisMove (i : Fin N) (k : Fin d) : Config d N :=
  Pi.single i (EuclideanSpace.single k 1)

theorem apply_eq_sum_axisMove (L : Config d N →L[ℝ] ℝ) (u : Config d N) :
    L u = ∑ i, ∑ k, u i k * L (axisMove i k) := by
  simp only [← smul_eq_mul, ← map_smul, ← map_sum]
  --> ⊢ L u = L (∑ x, ∑ x_1, (u x).ofLp x_1 • axisMove x x_1)
  congr 1
  --> ⊢ u = ∑ x, ∑ x_1, (u x).ofLp x_1 • axisMove x x_1
  ext j l
  --> j : Fin N;  l : Fin d  ⊢ (u j).ofLp l = ((∑ x, ∑ x_1, (u x).ofLp x_1 • axisMove x x_1) j).ofLp l
  simp [Finset.sum_apply, Pi.single_apply]

theorem isOpen_injective_config : IsOpen {x : Config d N | x.Injective} := by
  simp only [Function.injective_iff_pairwise_ne, Pairwise, ofPred_forall]
  --> ⊢ IsOpen (⋂ i, ⋂ i_1, ⋂ (_ : i ≠ i_1), {x | Function.onFun (fun x1 x2 => x1 ≠ x2) x i i_1})
  exact isOpen_iInter_of_finite fun i => isOpen_iInter_of_finite fun j =>
    isOpen_iInter_of_finite fun _ => isOpen_ne_fun (continuous_apply i) (continuous_apply j)

/-- `F` is bounded on bounded sets of configurations without coincidences. -/
def IsBoundedField (F : Config d N → Config d N) : Prop :=
  ∀ R : ℝ, ∃ C : ℝ, ∀ x : Config d N, x.Injective → ‖x‖ ≤ R → ∀ i, ‖F x i‖ ≤ C

namespace IsBoundedField

variable [NeZero d] (hF : IsBoundedField F) (hm : AEStronglyMeasurable F)
include hF hm

/-- A continuous function of a bounded field is locally bounded, so it preserves local
integrability. -/
theorem locallyIntegrable_smul {X : Type*} [NormedAddCommGroup X] [NormedSpace ℝ X]
    {Φ : Config d N → X} (hΦ : Continuous Φ) (hG : LocallyIntegrable G) :
    LocallyIntegrable fun x => G x • Φ (F x) := by
  refine locallyIntegrable_iff.2 fun K hK => ?_
  --> K : Set (Config d N);  hK : IsCompact K  ⊢ IntegrableOn (fun x => G x • Φ (F x)) K volume
  obtain ⟨R, hR⟩ := hK.isBounded.exists_norm_le
  --> R : ℝ;  hR : ∀ x ∈ K, ‖x‖ ≤ R
  obtain ⟨C, hC⟩ := hF R
  --> C : ℝ;  hC : ∀ (x : Config d N), Function.Injective x → ‖x‖ ≤ R → ∀ (i : Fin N), ‖F x i‖ ≤ C
  obtain ⟨B, hB⟩ := (isCompact_univ_pi fun _ : Fin N =>
    isCompact_closedBall (0 : Point d) C).exists_bound_of_continuousOn hΦ.continuousOn
  --> B : ℝ;  hB : ∀ x ∈ univ.pi fun x => Metric.closedBall 0 C, ‖Φ x‖ ≤ B
  refine Integrable.smul_bdd (hG.integrableOn_isCompact hK) B
    (hΦ.comp_aestronglyMeasurable hm.restrict) ?_
  --> ⊢ ∀ᵐ (a : Config d N) ∂volume.restrict K, ‖Φ (F a)‖ ≤ B
  filter_upwards [ae_restrict_mem hK.measurableSet, ae_restrict_of_ae ae_injective_config]
    with x hxK hx using hB _ (by simpa using hC x hx (hR x hxK))

theorem locallyIntegrable_comp {X : Type*} [NormedAddCommGroup X] [NormedSpace ℝ X]
    (Φ : Config d N → X) (hΦ : Continuous Φ) : LocallyIntegrable fun x => Φ (F x) := by
  simpa using hF.locallyIntegrable_smul hm hΦ (locallyIntegrable_const 1)

/-- A bound on the divergence of a bounded field extends across the coincidences. -/
theorem divergenceAtLeast_univ (hd : 2 ≤ d) (hG : LocallyIntegrable G)
    (h : DivergenceAtLeast {x | x.Injective} F G) : DivergenceAtLeast univ F G := by
  -- We put back the coincidences of one pair at a time.
  suffices ∀ s : Finset {p : Fin N × Fin N // p.1 ≠ p.2},
      DivergenceAtLeast {x | ∀ p ∈ s, x p.1.1 ≠ x p.1.2} F G → DivergenceAtLeast univ F G from
    this .univ (h.mono fun x hx i j => not_imp_not.1 fun hij => hx ⟨(i, j), hij⟩ (by simp))
  intro s
  --> s : Finset { p // p.1 ≠ p.2 }
  induction s using Finset.induction with
  --> ⊢ DivergenceAtLeast {x | ∀ p ∈ ∅, x (↑p).1 ≠ x (↑p).2} F G → DivergenceAtLeast univ F G
  | empty => simp
  | insert p s _ ih =>
    --> p : { p // p.1 ≠ p.2 };  a✝ : p ∉ s
    --> ih : DivergenceAtLeast {x | ∀ p ∈ s, x (↑p).1 ≠ x (↑p).2} F G → DivergenceAtLeast univ F G
    --> ⊢ DivergenceAtLeast {x | ∀ p_1 ∈ insert p s, x (↑p_1).1 ≠ x (↑p_1).2} F G → DivergenceAtLeast univ F G
    refine fun h => ih (.of_off_ker (.proj p.1.1 - .proj (φ := fun _ => Point d) p.1.2)
      (h.mono fun x hx => (Finset.forall_mem_insert ..).2 ⟨sub_ne_zero.1 hx.2, hx.1⟩)
      (hF.locallyIntegrable_comp hm id continuous_id) hG
      (ae_injective_config.mono fun x hx => sub_ne_zero.2 (hx.ne p.2)) ?_)
    --> h : DivergenceAtLeast {x | ∀ p_1 ∈ insert p s, x (↑p_1).1 ≠ x (↑p_1).2} F G
    --> ⊢ LocallyIntegrable (fun x => ‖F x‖ / ‖(ContinuousLinearMap.proj (↑p).1 - ContinuousLinearMap.proj (↑p).2) x‖) volume
    simpa [coulombKernel, inv_mul_eq_div] using hF.locallyIntegrable_smul hm continuous_norm
      (locallyIntegrable_comp_pair (locallyIntegrable_coulombKernel hd) p.2)

end IsBoundedField

/-- The divergence is the sum of the components' weak derivatives along their own axes. -/
theorem divergenceAtLeast_of_hasWeakDerivOn {U : Set (Config d N)}
    {F' : Config d N → Fin N → Fin d → ℝ} (hF : LocallyIntegrable F) (hG : LocallyIntegrable G)
    (deriv : ∀ i k, HasWeakDerivOn U (F · i k) (F' · i k) (axisMove i k))
    (le : ∀ᵐ x, G x ≤ ∑ i, ∑ k, F' x i k) : DivergenceAtLeast U F G := by
  intro φ hφ pos
  --> φ : Config d N → ℝ;  hφ : IsTestOn U φ;  pos : ∀ (x : Config d N), 0 ≤ φ x
  --> ⊢ ∫ (x : Config d N), G x * φ x + (fderiv ℝ φ x) (F x) ≤ 0
  have term (p : Fin N × Fin d) (_ : p ∈ Finset.univ) := (deriv p.1 p.2).integrable hφ
  --> term : ∀ p ∈ Finset.univ, Integrable (fun x => F' x p.1 p.2 * φ x + (F x p.1).ofLp p.2 * (fderiv ℝ φ x) (axisMove p.1 p.2)) volume
  refine (integral_mono_ae (hφ.integrable_divergence hF hG) (integrable_finsetSum _ term)
    (le.mono fun x hx => ?_)).trans_eq ((integral_finsetSum _ term).trans
    (Finset.sum_eq_zero fun p _ => (deriv p.1 p.2).integral_eq hφ))
  --> x : Config d N;  hx : G x ≤ ∑ i, ∑ k, F' x i k
  --> ⊢ (fun x => G x * φ x + (fderiv ℝ φ x) (F x)) x ≤ (fun a => ∑ i, (F' a i.1 i.2 * φ a + (F a i.1).ofLp i.2 * (fderiv ℝ φ a) (axisMove i.1 i.2))) x
  simp only [Fintype.sum_prod_type, Finset.sum_add_distrib, ← Finset.sum_mul,
    ← apply_eq_sum_axisMove]
  --> ⊢ G x * φ x + (fderiv ℝ φ x) (F x) ≤ (∑ x_1, ∑ x_2, F' x x_1 x_2) * φ x + (fderiv ℝ φ x) (F x)
  gcongr
  --> ⊢ 0 ≤ φ x
  exact pos x

/-- Completing the square: `div F - ‖F‖ ^ 2` is a lower bound for minus the Laplacian. -/
theorem DivergenceAtLeast.le_meanEnergy (h : DivergenceAtLeast univ F G) (hF : LocallyIntegrable F)
    (hG : LocallyIntegrable G) (hV : LocallyIntegrable V)
    (le : ∀ x, E ≤ V x + G x / 2 - (∑ i, ‖F x i‖ ^ 2) / 2) (hψ : ContDiff ℝ 1 ψ)
    (hc : HasCompactSupport ψ) (norm : ∫ x, ψ x ^ 2 = 1) : E ≤ meanEnergy V ψ := by
  have test : IsTestOn univ (ψ · ^ 2) :=
    ⟨hψ.pow 2, hc.comp_left (g := (· ^ 2)) (by simp), subset_univ _⟩
  have hψ' := hψ.continuous_fderiv one_ne_zero
  --> hψ' : Continuous (fderiv ℝ ψ)
  have h₁ : Integrable fun x => ∑ i, ∑ k, fderiv ℝ ψ x (axisMove i k) ^ 2 :=
    Continuous.integrable_of_hasCompactSupport (by fun_prop)
      (.intro hc fun x hx => by simp [fderiv_of_notMem_tsupport ℝ hx])
  have h₂ := (integrable_potential_mul_sq hV hψ.continuous hc).const_mul 2
  --> h₂ : Integrable (fun x => 2 * (V x * ψ x ^ 2)) volume
  have h₃ := test.integrable_divergence hF hG
  --> h₃ : Integrable (fun x => G x * ψ x ^ 2 + (fderiv ℝ (fun x => ψ x ^ 2) x) (F x)) volume
  have := integral_mono (integrable_potential_mul_sq (locallyIntegrable_const (2 * E))
    hψ.continuous hc) ((h₁.fun_add h₂).fun_add h₃) fun x => by
    --> x : Config d N
    --> ⊢ 2 * E * ψ x ^ 2 ≤ ∑ i, ∑ k, (fderiv ℝ ψ x) (axisMove i k) ^ 2 + 2 * (V x * ψ x ^ 2) + (G x * ψ x ^ 2 + (fderiv ℝ (fun x => ψ x ^ 2) x) (F x))
    have square : 0 ≤ ∑ i, ∑ k, (fderiv ℝ ψ x (axisMove i k) ^ 2 +
        2 * ψ x * (F x i k * fderiv ℝ ψ x (axisMove i k)) + ψ x ^ 2 * F x i k ^ 2) :=
      Finset.sum_nonneg fun i _ => Finset.sum_nonneg fun k _ => by
        --> i : Fin N;  x✝¹ : i ∈ Finset.univ;  k : Fin d;  x✝ : k ∈ Finset.univ
        --> ⊢ 0 ≤ (fderiv ℝ ψ x) (axisMove i k) ^ 2 + 2 * ψ x * ((F x i).ofLp k * (fderiv ℝ ψ x) (axisMove i k)) + ψ x ^ 2 * (F x i).ofLp k ^ 2
        linarith [sq_nonneg (fderiv ℝ ψ x (axisMove i k) + ψ x * F x i k)]
    simp only [Finset.sum_add_distrib, ← Finset.mul_sum, ← apply_eq_sum_axisMove,
      ← EuclideanSpace.real_norm_sq_eq] at square
    --> square : 0 ≤ ∑ x_1, ∑ x_2, (fderiv ℝ ψ x) (axisMove x_1 x_2) ^ 2 + 2 * ψ x * (fderiv ℝ ψ x) (F x) + ψ x ^ 2 * ∑ i, ‖F x i‖ ^ 2
    have chain : fderiv ℝ (ψ · ^ 2) x (F x) = 2 * ψ x * fderiv ℝ ψ x (F x) := by
      simp [fderiv_fun_pow 2 (hψ.differentiable one_ne_zero x)]
    linarith [mul_le_mul_of_nonneg_right (le x) (sq_nonneg (ψ x))]
  --> this : ∫ (x : Config d N), 2 * E * ψ x ^ 2 ≤ ∫ (x : Config d N), ∑ i, ∑ k, (fderiv ℝ ψ x) (axisMove i k) ^ 2 + 2 * (V x * ψ x ^ 2) + (G x * ψ x ^ 2 + (fderiv ℝ (fun x => ψ x ^ 2) x) (F x))
  rw [integral_add (h₁.fun_add h₂) h₃, integral_add h₁ h₂, integral_const_mul, integral_const_mul,
    norm] at this
  --> this : 2 * E * 1 ≤ ((∫ (a : Config d N), ∑ i, ∑ k, (fderiv ℝ ψ a) (axisMove i k) ^ 2) + 2 * ∫ (a : Config d N), V a * ψ a ^ 2) + ∫ (a : Config d N), G a * ψ a ^ 2 + (fderiv ℝ (fun x => ψ x ^ 2) a) (F a)
  unfold meanEnergy kineticEnergy
  --> ⊢ E ≤ (1 / 2 * ∫ (x : Config d N), ∑ i, ∑ k, (fderiv ℝ ψ x) (Pi.single i (EuclideanSpace.single k 1)) ^ 2) + ∫ (x : Config d N), V x * ψ x ^ 2
  linarith [h _ test fun x => sq_nonneg _]

/-- **Barta's inequality**, for a field whose components have weak derivatives `F'` along their own
axes, away from the coincidences. -/
theorem barta {F' : Config d N → Fin N → Fin d → ℝ} (hd : 2 ≤ d) (hV : LocallyIntegrable V)
    (hF : IsBoundedField F) (hm : AEStronglyMeasurable F)
    (deriv : ∀ i k, HasWeakDerivOn {x | x.Injective} (F · i k) (F' · i k) (axisMove i k))
    (le : ∀ᵐ x, E ≤ V x + (∑ i, ∑ k, F' x i k) / 2 - (∑ i, ‖F x i‖ ^ 2) / 2)
    (hψ : ContDiff ℝ (⊤ : ℕ∞) ψ) (hc : HasCompactSupport ψ) (norm : ∫ x, ψ x ^ 2 = 1) :
    E ≤ meanEnergy V ψ := by
  have : NeZero d := ⟨by omega⟩
  have hF₁ : LocallyIntegrable F := hF.locallyIntegrable_comp hm id continuous_id
  have hG : LocallyIntegrable fun x => 2 * E + ∑ i, ‖F x i‖ ^ 2 - 2 * V x :=
    (hF.locallyIntegrable_comp hm (fun u => 2 * E + ∑ i, ‖u i‖ ^ 2) (by fun_prop)).sub
      (hV.smul (2 : ℝ))
  have := divergenceAtLeast_of_hasWeakDerivOn hF₁ hG deriv (le.mono fun x hx => by linarith)
  --> this : DivergenceAtLeast {x | Function.Injective x} F fun x => 2 * E + ∑ i, ‖F x i‖ ^ 2 - 2 * V x
  exact (hF.divergenceAtLeast_univ hm hd hG this).le_meanEnergy hF₁ hG hV (fun x => by linarith)
    (hψ.of_le (by simp)) hc norm

/-- **Barta's inequality**, for a field that is locally Lipschitz away from the coincidences. -/
theorem barta_of_locallyLipschitzOn (hd : 2 ≤ d) (hV : LocallyIntegrable V) (hF : IsBoundedField F)
    (lip : ∀ i k, LocallyLipschitzOn {x | x.Injective} (F · i k))
    (le : ∀ᵐ x, E ≤ V x + (∑ i, ∑ k, lineDeriv ℝ (F · i k) x (axisMove i k)) / 2 -
      (∑ i, ‖F x i‖ ^ 2) / 2)
    (hψ : ContDiff ℝ (⊤ : ℕ∞) ψ) (hc : HasCompactSupport ψ) (norm : ∫ x, ψ x ^ 2 = 1) :
    E ≤ meanEnergy V ψ := by
  have : NeZero d := ⟨by omega⟩
  have cont : ContinuousOn F {x | x.Injective} := continuousOn_pi.2 fun i =>
    (PiLp.continuous_toLp 2 _).comp_continuousOn (continuousOn_pi.2 fun k => (lip i k).continuousOn)
  have hm := cont.aestronglyMeasurable (μ := volume) isOpen_injective_config.measurableSet
  --> hm : AEStronglyMeasurable F (volume.restrict {x | Function.Injective x})
  rw [Measure.restrict_eq_self_of_ae_mem (by exact ae_injective_config)] at hm
  --> hm : AEStronglyMeasurable F volume
  exact barta hd hV hF hm
    (fun i k => hasWeakDerivOn_of_locallyLipschitzOn isOpen_injective_config (lip i k) _)
    le hψ hc norm

end Jellium

end Barta.Inequality

/-! # Part 3. The ground state as a random field

The derivatives of `log ψ` are random variables that obey polynomial identities. `Ground.Ensemble`
defines a ground state and derives those identities: **start there**. We then construct one for
every smooth potential, in any dimension. A first reading can take that on trust, and go from
`Ground.Examples` straight to `Ground.Particles`.
-/

section Ground.Tame

/-! # Functions whose derivatives are all bounded

A family of functions is *tame* if its derivatives of each order are bounded, uniformly over the
family. Tame families are closed under the operations of calculus, and they are compact: along any
ultrafilter they converge, with all their derivatives, to a tame function. -/

open Filter MeasureTheory Metric Module Topology

namespace Jellium.Ground

variable {α β ι E F 𝕜 : Type*} [NormedAddCommGroup E] [NormedSpace ℝ E] [NormedAddCommGroup F]
  [NormedSpace ℝ F] [RCLike 𝕜] {k : ℕ} {f g : α → E → 𝕜}

/-- The derivatives of order at most `k` of the functions `f a` exist and are uniformly bounded. -/
def IsTameTo : ℕ → (α → E → 𝕜) → Prop
  | 0, f => ∃ C, ∀ a x, ‖f a x‖ ≤ C
  | k + 1, f => (∃ C, ∀ a x, ‖f a x‖ ≤ C) ∧ (∀ a, Differentiable ℝ (f a)) ∧
      ∀ y, IsTameTo k fun a x => fderiv ℝ (f a) x y

/-- The derivatives of each order of the functions `f a` exist and are uniformly bounded. -/
def IsTame (f : α → E → 𝕜) : Prop := ∀ k, IsTameTo k f

namespace IsTameTo

theorem bounded (h : IsTameTo k f) : ∃ C > 0, ∀ a x, ‖f a x‖ ≤ C := by
  obtain ⟨C, hC⟩ : IsTameTo 0 f := by cases k; /-> h : IsTameTo 0 f -/ exacts [h, h.1]
  exact ⟨max C 1, by positivity, fun a x => le_max_of_le_left (hC a x)⟩

theorem of_succ (h : IsTameTo (k + 1) f) : IsTameTo k f := by
  induction k generalizing f with
  --> h : IsTameTo (0 + 1) f  ⊢ IsTameTo 0 f
  | zero => exact h.1
  --> ih : ∀ {f : α → E → 𝕜}, IsTameTo (k + 1) f → IsTameTo k f;  h : IsTameTo (k + 1 + 1) f
  --> ⊢ IsTameTo (k + 1) f
  | succ k ih => exact ⟨h.1, h.2.1, fun y => ih (h.2.2 y)⟩

theorem hasFDerivAt (h : IsTameTo (k + 1) f) (a : α) (x : E) :
    HasFDerivAt (f a) (fderiv ℝ (f a) x) x :=
  (h.2.1 a x).hasFDerivAt

/-- To gain an order, we may use any formula for the derivative. -/
theorem succ {f' : α → E → E →L[ℝ] 𝕜} (h : IsTameTo k f)
    (deriv : ∀ a x, HasFDerivAt (f a) (f' a x) x) (tame : ∀ y, IsTameTo k fun a x => f' a x y) :
    IsTameTo (k + 1) f :=
  ⟨h.bounded.imp fun _ => And.right, fun a x => (deriv a x).differentiableAt,
    by simpa only [(deriv _ _).fderiv]⟩

theorem const (k : ℕ) (c : 𝕜) : IsTameTo k fun (_ : α) (_ : E) => c := by
  induction k generalizing c with
  --> ⊢ IsTameTo 0 fun x x_1 => c
  | zero => exact ⟨_, fun _ _ => le_rfl⟩
  --> ih : ∀ (c : 𝕜), IsTameTo k fun x x_1 => c  ⊢ IsTameTo (k + 1) fun x x_1 => c
  | succ k ih => exact (ih c).succ (fun _ => hasFDerivAt_const c) fun _ => ih 0

theorem add (hf : IsTameTo k f) (hg : IsTameTo k g) : IsTameTo k fun a x => f a x + g a x := by
  induction k generalizing f g with
  --> hf : IsTameTo 0 f;  hg : IsTameTo 0 g  ⊢ IsTameTo 0 fun a x => f a x + g a x
  | zero => exact ⟨_, fun a x => norm_add_le_of_le (hf.choose_spec a x) (hg.choose_spec a x)⟩
  | succ k ih =>
    --> ih : ∀ {f g : α → E → 𝕜}, IsTameTo k f → IsTameTo k g → IsTameTo k fun a x => f a x + g a x
    --> hf : IsTameTo (k + 1) f;  hg : IsTameTo (k + 1) g  ⊢ IsTameTo (k + 1) fun a x => f a x + g a x
    exact (ih hf.of_succ hg.of_succ).succ (fun a x => (hf.hasFDerivAt a x).add (hg.hasFDerivAt a x))
      fun y => ih (hf.2.2 y) (hg.2.2 y)

theorem mul (hf : IsTameTo k f) (hg : IsTameTo k g) : IsTameTo k fun a x => f a x * g a x := by
  induction k generalizing f g with
  --> hf : IsTameTo 0 f;  hg : IsTameTo 0 g  ⊢ IsTameTo 0 fun a x => f a x * g a x
  | zero => exact ⟨_, fun a x => norm_mul_le_of_le (hf.choose_spec a x) (hg.choose_spec a x)⟩
  | succ k ih =>
    --> ih : ∀ {f g : α → E → 𝕜}, IsTameTo k f → IsTameTo k g → IsTameTo k fun a x => f a x * g a x
    --> hf : IsTameTo (k + 1) f;  hg : IsTameTo (k + 1) g  ⊢ IsTameTo (k + 1) fun a x => f a x * g a x
    exact (ih hf.of_succ hg.of_succ).succ (fun a x => (hf.hasFDerivAt a x).mul (hg.hasFDerivAt a x))
      fun y => (ih hf.of_succ (hg.2.2 y)).add (ih hg.of_succ (hf.2.2 y))

theorem neg (h : IsTameTo k f) : IsTameTo k fun a x => -f a x := by
  simpa using (const k (-1)).mul h

theorem sub (hf : IsTameTo k f) (hg : IsTameTo k g) : IsTameTo k fun a x => f a x - g a x := by
  simpa only [sub_eq_add_neg] using hf.add hg.neg

protected theorem sum {f : ι → α → E → 𝕜} (h : ∀ i, IsTameTo k (f i)) (s : Finset ι) :
    IsTameTo k fun a x => ∑ i ∈ s, f i a x := by
  induction s using Finset.cons_induction with
  --> ⊢ IsTameTo k fun a x => ∑ i ∈ ∅, f i a x
  | empty => exact const k 0
  --> i : ι;  h✝ : i ∉ s;  ih : IsTameTo k fun a x => ∑ i ∈ s, f i a x
  --> ⊢ IsTameTo k fun a x => ∑ i ∈ Finset.cons i s h✝, f i a x
  | cons i s _ ih => simpa only [Finset.sum_cons] using (h i).add ih

theorem inv (h : IsTameTo k f) {c : ℝ} (hc : 0 < c) (le : ∀ a x, c ≤ ‖f a x‖) :
    IsTameTo k fun a x => (f a x)⁻¹ := by
  induction k with
  --> h : IsTameTo 0 f  ⊢ IsTameTo 0 fun a x => (f a x)⁻¹
  | zero => exact ⟨c⁻¹, fun a x => by grw [norm_inv, ← le a x]⟩
  | succ k ih =>
    --> ih : IsTameTo k f → IsTameTo k fun a x => (f a x)⁻¹;  h : IsTameTo (k + 1) f
    --> ⊢ IsTameTo (k + 1) fun a x => (f a x)⁻¹
    have ih := ih h.of_succ
    --> ih : IsTameTo k fun a x => (f a x)⁻¹
    exact ih.succ (fun a x => (hasFDerivAt_inv' (norm_pos_iff.1 (hc.trans_le (le a x)))).comp x
      (h.hasFDerivAt a x)) fun y => ((ih.mul (h.2.2 y)).mul ih).neg

/-- The members of a tame family may be chosen and shifted at will. -/
theorem comp_affine (h : IsTameTo k f) (σ : β → α) (L : F →L[ℝ] E) (z : β → E) :
    IsTameTo k fun b x => f (σ b) (L x + z b) := by
  induction k generalizing f with
  --> h : IsTameTo 0 f  ⊢ IsTameTo 0 fun b x => f (σ b) (L x + z b)
  | zero => exact h.imp fun _ h _ _ => h _ _
  | succ k ih =>
    --> ih : ∀ {f : α → E → 𝕜}, IsTameTo k f → IsTameTo k fun b x => f (σ b) (L x + z b)
    --> h : IsTameTo (k + 1) f  ⊢ IsTameTo (k + 1) fun b x => f (σ b) (L x + z b)
    exact (ih h.of_succ).succ (fun b x => (h.hasFDerivAt _ _).comp x (L.hasFDerivAt.add_const _))
      fun y => ih (h.2.2 (L y))

/-- It is enough to differentiate along a basis. -/
theorem of_basis [Finite ι] (u : Basis ι ℝ E) (h : IsTameTo 0 f)
    (diff : ∀ a, Differentiable ℝ (f a))
    (tame : ∀ i, IsTameTo k fun a x => fderiv ℝ (f a) x (u i)) : IsTameTo (k + 1) f := by
  have := Fintype.ofFinite ι
  --> this : Fintype ι
  refine ⟨h, diff, fun y => ?_⟩
  --> y : E  ⊢ IsTameTo k fun a x => (fderiv ℝ (f a) x) y
  rw [← u.sum_repr y]
  --> ⊢ IsTameTo k fun a x => (fderiv ℝ (f a) x) (∑ i, (u.repr y) i • u i)
  simp only [map_sum, map_smul, RCLike.real_smul_eq_coe_mul]
  --> ⊢ IsTameTo k fun a x => ∑ x_1, ↑((u.repr y) x_1) * (fderiv ℝ (f a) x) (u x_1)
  exact .sum (fun i => (const k _).mul (tame i)) _

end IsTameTo

variable [FiniteDimensional ℝ E]

/-- In finite dimensions, bounds along each direction give a bound on the operator norms. -/
theorem exists_opNorm_le_mul {L : β → E →L[ℝ] 𝕜} {w : β → ℝ} (hw : ∀ b, 0 ≤ w b)
    (h : ∀ y, ∃ C, ∀ b, ‖L b y‖ ≤ C * w b) : ∃ C ≥ 0, ∀ b, ‖L b‖ ≤ C * w b := by
  obtain ⟨K, hK, le⟩ := (finBasis ℝ E).exists_opNorm_le (F := 𝕜)
  --> K : ℝ;  hK : K > 0
  --> le : ∀ {u : E →L[ℝ] 𝕜} {M : ℝ}, 0 ≤ M → (∀ (i : Fin (finrank ℝ E)), ‖u ((finBasis ℝ E) i)‖ ≤ M) → ‖u‖ ≤ K * M
  choose C hC using fun i => h (finBasis ℝ E i)
  --> C : Fin (finrank ℝ E) → ℝ
  --> hC : ∀ (i : Fin (finrank ℝ E)) (b : β), ‖(L b) ((finBasis ℝ E) i)‖ ≤ C i * w b
  refine ⟨K * ‖C‖, by positivity, fun b => ?_⟩
  --> b : β  ⊢ ‖L b‖ ≤ K * ‖C‖ * w b
  have := hw b
  --> this : 0 ≤ w b
  rw [mul_assoc]
  --> ⊢ ‖L b‖ ≤ K * (‖C‖ * w b)
  exact le (by positivity) fun i => by grw [hC, ← norm_le_pi_norm C i, ← Real.le_norm_self]

namespace IsTame

omit [FiniteDimensional ℝ E] in
theorem deriv (h : IsTame f) (y : E) : IsTame fun a x => fderiv ℝ (f a) x y :=
  fun k => (h (k + 1)).2.2 y

theorem contDiff (h : IsTame f) (n : ℕ) (a : α) : ContDiff ℝ n (f a) := by
  induction n generalizing f with
  --> ⊢ ContDiff ℝ (↑0) (f a)
  | zero => exact contDiff_zero.2 ((h 1).2.1 a).continuous
  | succ n ih =>
    --> ih : ∀ {f : α → E → 𝕜}, IsTame f → ContDiff ℝ (↑n) (f a)  ⊢ ContDiff ℝ (↑(n + 1)) (f a)
    exact contDiff_succ_iff_fderiv_apply.2 ⟨(h 1).2.1 a, by simp, fun y => ih (h.deriv y)⟩

theorem norm_fderiv_le (h : IsTame f) : ∃ C, ∀ a x, ‖fderiv ℝ (f a) x‖ ≤ C := by
  obtain ⟨C, -, hC⟩ := exists_opNorm_le_mul (L := fun p : α × E => fderiv ℝ (f p.1) p.2)
    (fun _ => zero_le_one) fun y => (h.deriv y 0).imp (by simp)
  --> C : ℝ;  hC : ∀ (b : α × E), ‖fderiv ℝ (f b.1) b.2‖ ≤ C * 1
  exact ⟨_, fun a x => hC (a, x)⟩

/-- The members of a tame family share a Lipschitz constant. -/
theorem lipschitz (h : IsTame f) : ∃ C ≥ 0, ∀ a x y, ‖f a y - f a x‖ ≤ C * ‖y - x‖ :=
  let ⟨C, hC⟩ := h.norm_fderiv_le
  ⟨|C|, abs_nonneg C, fun a _ _ => convex_univ.norm_image_sub_le_of_norm_fderiv_le
    (fun z _ => (h 1).2.1 a z) (fun z _ => (hC a z).trans (le_abs_self C)) trivial trivial⟩

/-- Taylor's theorem to first order, with a uniform remainder. -/
theorem taylor (h : IsTame f) :
    ∃ C, ∀ a x y, ‖f a (x + y) - f a x - fderiv ℝ (f a) x y‖ ≤ C * ‖y‖ ^ 2 := by
  obtain ⟨C, pos, hC⟩ := exists_opNorm_le_mul
    (L := fun p : α × E × E => fderiv ℝ (f p.1) p.2.2 - fderiv ℝ (f p.1) p.2.1)
    (fun p => norm_nonneg (p.2.2 - p.2.1)) fun y =>
    (h.deriv y).lipschitz.imp fun _ hC p => hC.2 p.1 p.2.1 p.2.2
  --> C : ℝ;  pos : C ≥ 0
  --> hC : ∀ (b : α × E × E), ‖fderiv ℝ (f b.1) b.2.2 - fderiv ℝ (f b.1) b.2.1‖ ≤ C * ‖b.2.2 - b.2.1‖
  simp only [Prod.forall] at hC
  --> hC : ∀ (a : α) (a_1 b : E), ‖fderiv ℝ (f a) b - fderiv ℝ (f a) a_1‖ ≤ C * ‖b - a_1‖
  refine ⟨C, fun a x y => ?_⟩
  --> a : α;  x y : E
  have near (z) (hz : z ∈ closedBall x ‖y‖) : ‖fderiv ℝ (f a) z - fderiv ℝ (f a) x‖ ≤ C * ‖y‖ := by
    grw [hC, mem_closedBall_iff_norm.1 hz]
  simpa [sq, mul_assoc] using (convex_closedBall x ‖y‖).norm_image_sub_le_of_norm_fderiv_le'
    (x := x) (y := x + y) (fun z _ => (h 1).2.1 a z) near (by simp) (by simp)

end IsTame

/-! ## Compactness -/

omit [NormedSpace ℝ F] in
/-- Along an ultrafilter, everything bounded converges. -/
theorem exists_tendsto_of_bounded [ProperSpace F] (l : Ultrafilter α) {s : α → F} {C : ℝ}
    (h : ∀ a, ‖s a‖ ≤ C) : ∃ z, Tendsto s l (𝓝 z) :=
  ((isCompact_closedBall 0 C).ultrafilter_le_nhds' (l.map s)
    (univ_mem' (f := (l : Filter α)) fun a => by simpa using h a)).imp fun _ => And.right

variable {l : Ultrafilter α} {φ : E → 𝕜}

/-- If a tame family converges at each point, then so do its derivatives. -/
theorem IsTame.tendsto_fderiv (h : IsTame f) (lim : ∀ x, Tendsto (f · x) l (𝓝 (φ x))) (x : E) :
    DifferentiableAt ℝ φ x ∧
      ∀ y, Tendsto (fun a => fderiv ℝ (f a) x y) l (𝓝 (fderiv ℝ φ x y)) := by
  -- The derivatives have a limit `L`, and Taylor's uniform remainder passes to the limit.
  obtain ⟨L, hL⟩ := exists_tendsto_of_bounded l (h.norm_fderiv_le.choose_spec · x)
  --> L : E →L[ℝ] 𝕜;  hL : Tendsto (fun x_1 => fderiv ℝ (f x_1) x) (↑l) (𝓝 L)
  obtain ⟨C, hC⟩ := h.taylor
  --> C : ℝ;  hC : ∀ (a : α) (x y : E), ‖f a (x + y) - f a x - (fderiv ℝ (f a) x) y‖ ≤ C * ‖y‖ ^ 2
  have : HasFDerivAt φ L x := by
    refine hasFDerivAt_iff_isLittleO_nhds_zero.2 <| (Asymptotics.isBigO_of_le' (c := C) _
      fun y => ?_).trans_isLittleO (Asymptotics.isLittleO_norm_pow_id one_lt_two)
    --> y : E  ⊢ ‖φ (x + y) - φ x - L y‖ ≤ C * ‖‖y‖ ^ 2‖
    simpa using le_of_tendsto' (((lim _).sub (lim x)).sub (hL.eval_const y)).norm (hC · x y)
  exact ⟨this.differentiableAt, this.fderiv ▸ hL.eval_const⟩

/-- The limit of a tame family is tame. -/
theorem IsTame.limit (h : IsTame f) (lim : ∀ x, Tendsto (f · x) l (𝓝 (φ x))) :
    IsTame fun _ : β => φ := fun k => by
  --> ⊢ IsTameTo k fun x => φ
  induction k generalizing f φ with
  --> ⊢ IsTameTo 0 fun x => φ
  | zero => exact (h 0).imp fun _ hC _ x => le_of_tendsto' (lim x).norm (hC · x)
  | succ k ih =>
    --> ih : ∀ {f : α → E → 𝕜} {φ : E → 𝕜}, IsTame f → (∀ (x : E), Tendsto (fun x_1 => f x_1 x) (↑l) (𝓝 (φ x))) → IsTameTo k fun x => φ
    --> ⊢ IsTameTo (k + 1) fun x => φ
    exact (ih h lim).succ (fun _ x => (h.tendsto_fderiv lim x).1.hasFDerivAt) fun y =>
      ih (h.deriv y) fun x => (h.tendsto_fderiv lim x).2 y

end Jellium.Ground

end Ground.Tame

section Ground.Observable

/-! # The algebra of observables

An *observable* is a smooth function whose derivatives are all bounded. Observables can be added,
multiplied, differentiated, shifted and smeared with no side conditions, so that calculus with them
is mere algebra. -/

open Filter MeasureTheory Topology

namespace Jellium.Ground

variable {α ι E F 𝕜 : Type*} [NormedAddCommGroup E] [NormedSpace ℝ E] [NormedAddCommGroup F]
  [NormedSpace ℝ F] [RCLike 𝕜]

variable (E 𝕜) in
/-- The functions whose derivatives are all bounded. -/
def tameFunctions : Subalgebra 𝕜 (E → 𝕜) where
  carrier := {f | IsTame fun _ : Unit => f}
  mul_mem' hf hg k := (hf k).mul (hg k)
  add_mem' hf hg k := (hf k).add (hg k)
  algebraMap_mem' c k := .const k c

variable (E 𝕜) in
/-- A smooth function on `E` whose derivatives are all bounded. -/
def Obs := ↥(tameFunctions E 𝕜)

noncomputable instance : CommRing (Obs E 𝕜) := inferInstanceAs (CommRing (tameFunctions E 𝕜))

noncomputable instance : Algebra 𝕜 (Obs E 𝕜) := inferInstanceAs (Algebra 𝕜 (tameFunctions E 𝕜))

instance : FunLike (Obs E 𝕜) E 𝕜 := ⟨Subtype.val, Subtype.val_injective⟩

-- If these were global, names such as `mul_apply` would be ambiguous wherever `Matrix` is open.
scoped instance : IsZeroApply (Obs E 𝕜) E 𝕜 := ⟨fun _ => rfl⟩
scoped instance : IsOneApply (Obs E 𝕜) E 𝕜 := ⟨fun _ => rfl⟩
scoped instance : IsAddApply (Obs E 𝕜) E 𝕜 := ⟨fun _ _ _ => rfl⟩
scoped instance : IsSubApply (Obs E 𝕜) E 𝕜 := ⟨fun _ _ _ => rfl⟩
scoped instance : IsNegApply (Obs E 𝕜) E 𝕜 := ⟨fun _ _ => rfl⟩
scoped instance : IsMulApply (Obs E 𝕜) E 𝕜 := ⟨fun _ _ _ => rfl⟩
scoped instance : IsSMulApply 𝕜 (Obs E 𝕜) E 𝕜 := ⟨fun _ _ _ => rfl⟩
scoped instance : IsPowApply ℕ (Obs E 𝕜) E 𝕜 := ⟨fun _ _ _ => rfl⟩

namespace Obs

@[ext] theorem ext {f g : Obs E 𝕜} (h : ∀ x, f x = g x) : f = g := DFunLike.ext f g h

variable (f g : Obs E 𝕜) (x y z : E)

@[simp] theorem ofNat_apply (n : ℕ) [n.AtLeastTwo] : (ofNat(n) : Obs E 𝕜) x = ofNat(n) := rfl

theorem isTame (α : Type*) : IsTame fun _ : α => ⇑f := fun k => by
  --> ⊢ IsTameTo k fun x => ⇑f
  have : IsTameTo k fun _ : Unit => ⇑f := f.2 k
  --> this : IsTameTo k fun x => ⇑f
  simpa using this.comp_affine (fun _ : α => ()) (.id ℝ E) 0

theorem bounded : ∃ C > 0, ∀ x, ‖f x‖ ≤ C := by simpa using (f.isTame Unit 0).bounded

theorem exists_le (f : Obs E ℝ) : ∃ C > 0, ∀ x, f x ≤ C :=
  f.bounded.imp fun _ h => ⟨h.1, fun x => le_of_abs_le (h.2 x)⟩

theorem differentiable : Differentiable ℝ f := (f.isTame Unit 1).2.1 ()

instance : ContinuousMapClass (Obs E 𝕜) E 𝕜 := ⟨fun f => f.differentiable.continuous⟩

/-- The reciprocal of an observable that stays away from zero is an observable. -/
theorem isUnit {c : ℝ} (hc : 0 < c) (le : ∀ x, c ≤ ‖f x‖) : IsUnit f :=
  .of_mul_eq_one (M := Obs E 𝕜) ⟨fun x => (f x)⁻¹, fun k => (f.isTame _ k).inv hc fun _ => le⟩ <|
    ext fun x => mul_inv_cancel₀ (norm_pos_iff.1 (hc.trans_le (le x)))

/-- The derivative along `y`. -/
protected noncomputable def deriv : Derivation 𝕜 (Obs E 𝕜) (Obs E 𝕜) :=
  .mk' { toFun f := ⟨fun x => fderiv ℝ f x y, (f.isTame _).deriv y⟩
         map_add' f g := ext fun x =>
           congr($(fderiv_add (f.differentiable x) (g.differentiable x)) y)
         map_smul' c f := ext fun x => congr($(fderiv_const_smul (f.differentiable x) c) y) }
    fun f g => ext fun x => congr($(fderiv_mul (f.differentiable x) (g.differentiable x)) y)

@[inherit_doc] scoped[Jellium.Ground] notation:max "∂[" y "]" => Jellium.Ground.Obs.deriv y

theorem deriv_apply : ∂[y] f x = fderiv ℝ f x y := rfl

@[simp] theorem deriv_ofNat (n : ℕ) [n.AtLeastTwo] : ∂[y] (ofNat(n) : Obs E 𝕜) = 0 :=
  Derivation.map_natCast _ n

theorem hasDerivAt (t : ℝ) : HasDerivAt (fun t => f (x + t • y)) (∂[y] f (x + t • y)) t :=
  (f.differentiable _).hasFDerivAt.comp_hasDerivAt t <| by
    --> ⊢ HasDerivAt (fun t => x + t • y) y t
    simpa using ((hasDerivAt_id t).smul_const y).const_add x

/-- The observable `x ↦ f (L x + z)`. -/
def pull (L : F →L[ℝ] E) (z : E) : Obs E 𝕜 →ₐ[𝕜] Obs F 𝕜 where
  toFun f := ⟨fun x => f (L x + z), fun k => (f.isTame Unit k).comp_affine id L _⟩
  map_one' := rfl
  map_mul' _ _ := rfl
  map_zero' := rfl
  map_add' _ _ := rfl
  commutes' _ := rfl

@[simp] theorem pull_apply (L : F →L[ℝ] E) (x : F) : pull L z f x = f (L x + z) := rfl

@[simp] theorem deriv_pull (L : F →L[ℝ] E) (y : F) : ∂[y] (pull L z f) = pull L z (∂[L y] f) :=
  ext fun x =>
    congr($(((f.differentiable _).hasFDerivAt.comp x (L.hasFDerivAt.add_const z)).fderiv) y)

/-- The observable `x ↦ f (x + z)`. -/
abbrev shift : Obs E 𝕜 →ₐ[𝕜] Obs E 𝕜 := pull (.id ℝ E) z

theorem integrable_comp [TopologicalSpace α] [MeasurableSpace α] [OpensMeasurableSpace α]
    (μ : Measure α) [IsFiniteMeasure μ] {φ : α → E} (hφ : Continuous φ := by fun_prop) :
    Integrable (fun a => f (φ a)) μ :=
  let ⟨C, _, hC⟩ := f.bounded
  .of_bound ((map_continuous f).comp hφ).aestronglyMeasurable C (.of_forall fun _ => hC _)

variable [FiniteDimensional ℝ E]

theorem contDiff (n : ℕ) : ContDiff ℝ n f := (f.isTame Unit).contDiff n ()

theorem deriv_comm : ∂[y] (∂[z] f) = ∂[z] (∂[y] f) := by
  ext x
  --> x : E  ⊢ (∂[y] (∂[z] f)) x = (∂[z] (∂[y] f)) x
  have diff := ((f.contDiff 2).fderiv_right (m := 1) le_rfl).differentiable one_ne_zero x
  --> diff : DifferentiableAt ℝ (fderiv ℝ ⇑f) x
  change fderiv ℝ (fun x => fderiv ℝ f x z) x y = fderiv ℝ (fun x => fderiv ℝ f x y) x z
  simpa [fderiv_clm_apply diff] using (f.contDiff 2).contDiffAt.isSymmSndFDerivAt (by simp) y z

/-! ## Smearing -/

variable [MeasurableSpace F] [OpensMeasurableSpace F] (μ : Measure F) [IsFiniteMeasure μ]
  (L : F →L[ℝ] E)

/-- We may differentiate under the integral sign. -/
theorem fderiv_integral : DifferentiableAt ℝ (fun x => ∫ z, f (x + L z) ∂μ) x ∧
    ∀ y, fderiv ℝ (fun x => ∫ z, f (x + L z) ∂μ) x y = ∫ z, ∂[y] f (x + L z) ∂μ := by
  obtain ⟨C, hC⟩ := (f.isTame Unit).norm_fderiv_le
  --> C : ℝ;  hC : ∀ (a : Unit) (x : E), ‖fderiv ℝ (⇑f) x‖ ≤ C
  have int : Integrable (fun z => fderiv ℝ f (x + L z)) μ :=
    .of_bound (((f.contDiff 1).continuous_fderiv one_ne_zero).comp
      (by fun_prop)).aestronglyMeasurable C (.of_forall fun _ => hC () _)
  have := hasFDerivAt_integral_of_dominated_of_fderiv_le (F := fun x z => f (x + L z))
    (F' := fun x z => fderiv ℝ f (x + L z)) univ_mem (.of_forall fun _ => (f.integrable_comp μ).1)
    (f.integrable_comp μ) int.1 (.of_forall fun _ _ _ => hC () _) (integrable_const C)
    (.of_forall fun _ _ _ => (hasFDerivAt_comp_add_right _).2 (f.differentiable _).hasFDerivAt)
  --> this : HasFDerivAt (fun x => ∫ (a : F), f (x + L a) ∂μ) (∫ (a : F), fderiv ℝ (⇑f) (x + L a) ∂μ) x
  exact ⟨this.differentiableAt, this.fderiv ▸ ContinuousLinearMap.integral_apply int⟩

theorem isTame_integral : IsTame fun (_ : α) x => ∫ z, f (x + L z) ∂μ := fun k => by
  --> ⊢ IsTameTo k fun x x_1 => ∫ (z : F), f (x_1 + L z) ∂μ
  induction k generalizing f with
  | zero =>
    --> ⊢ IsTameTo 0 fun x x_1 => ∫ (z : F), f (x_1 + L z) ∂μ
    obtain ⟨C, -, hC⟩ := f.bounded
    --> C : ℝ;  hC : ∀ (x : E), ‖f x‖ ≤ C
    exact ⟨_, fun _ _ => norm_integral_le_of_norm_le_const (.of_forall fun _ => hC _)⟩
  | succ k ih =>
    --> ih : ∀ (f : Obs E 𝕜), IsTameTo k fun x x_1 => ∫ (z : F), f (x_1 + L z) ∂μ
    --> ⊢ IsTameTo (k + 1) fun x x_1 => ∫ (z : F), f (x_1 + L z) ∂μ
    exact (ih f).succ (fun _ x => (f.fderiv_integral x μ L).1.hasFDerivAt) fun y => by
      --> y : E  ⊢ IsTameTo k fun a x => (fderiv ℝ (fun x => ∫ (z : F), f (x + L z) ∂μ) x) y
      simp only [(f.fderiv_integral _ μ L).2, ih]

/-- The observable `x ↦ ∫ z, f (x + L z) ∂μ`. -/
noncomputable def smear : Obs E 𝕜 →ₗ[𝕜] Obs E 𝕜 where
  toFun f := ⟨_, f.isTame_integral μ L⟩
  map_add' f g := ext fun _ => integral_add (f.integrable_comp μ) (g.integrable_comp μ)
  map_smul' c _ := ext fun _ => integral_const_mul c _

theorem smear_apply : smear μ L f x = ∫ z, f (x + L z) ∂μ := rfl

@[simp] theorem deriv_smear : ∂[y] (smear μ L f) = smear μ L (∂[y] f) :=
  ext fun x => (f.fderiv_integral x μ L).2 y

end Obs

/-! ## Limits -/

/-- The tame family `f` converges at each point to `φ`. -/
structure Converges (l : Ultrafilter α) (f : α → Obs E 𝕜) (φ : Obs E 𝕜) : Prop where
  isTame : IsTame fun a => ⇑(f a)
  tendsto (x : E) : Tendsto (f · x) l (𝓝 (φ x))

variable [FiniteDimensional ℝ E] {f : α → Obs E 𝕜}

/-- **Compactness.** Along an ultrafilter, every tame family converges to an observable. -/
theorem exists_converges (l : Ultrafilter α) (h : IsTame fun a => ⇑(f a)) :
    ∃ φ, Converges l f φ := by
  choose φ hφ using fun x => exists_tendsto_of_bounded l ((h 0).choose_spec · x)
  --> φ : E → 𝕜;  hφ : ∀ (x : E), Tendsto (fun x_1 => (fun a => ⇑(f a)) x_1 x) (↑l) (𝓝 (φ x))
  exact ⟨⟨φ, h.limit hφ⟩, h, hφ⟩

theorem Converges.deriv {l : Ultrafilter α} {φ : Obs E 𝕜} (h : Converges l f φ) (y : E) :
    Converges l (fun a => ∂[y] (f a)) (∂[y] φ) :=
  ⟨h.isTame.deriv y, fun x => (h.isTame.tendsto_fderiv h.tendsto x).2 y⟩

end Jellium.Ground

end Ground.Observable

section Ground.Ensemble

/-! # What is special about a ground state

A positive wave function `ψ` gives each observable a mean, and it has a *drift* `v = ∇ψ / ψ`, which
the paper also calls the velocity. All that ties the two together is integration by parts, the
paper's (1). So we take that as the definition of an *ensemble*. The mean need not come from a
measure. This lets particles be spread over infinite space, so that every potential has a ground
state, whether or not it binds them.

An ensemble is a *ground state* if its local energy is nowhere below its mean energy. It then obeys
two more families of constraints:

* `GroundState.riccati`, the gradient of Schrödinger's equation, which is the paper's (2);
* `GroundState.jump`, which says that no random jump can lower the energy, even one that is made
  only in those configurations which some observable selects.

Here `E` is the whole configuration space, `u` lists its axes, and `H = -Δ / 2 + W`. An `Obs E ℝ` is
a smooth function with bounded derivatives, and `∂[u i]` differentiates it. The *local energy*
`H ψ / ψ` is `W - bohm u v / 2`. -/

open Finset MeasureTheory

namespace Jellium.Ground

open Obs

variable {ι E : Type*} [NormedAddCommGroup E] [NormedSpace ℝ E] [Fintype ι] (u : ι → E)

/-- The Laplacian for the axes `u`. -/
noncomputable def laplace (f : Obs E ℝ) : Obs E ℝ := ∑ i, ∂[u i] (∂[u i] f)

/-- Twice the generator of the diffusion with the drift `v`. This is the paper's `2 L`. -/
noncomputable def generator (v : ι → Obs E ℝ) (f : Obs E ℝ) : Obs E ℝ :=
  laplace u f + 2 * ∑ i, v i * ∂[u i] f

/-- `Δψ / ψ`, in terms of the drift `v = ∇ψ / ψ`. -/
noncomputable def bohm (v : ι → Obs E ℝ) : Obs E ℝ := ∑ i, (∂[u i] (v i) + v i ^ 2)

/-- `v` is a gradient. -/
def IsCurlFree (v : ι → Obs E ℝ) : Prop := ∀ i j, ∂[u i] (v j) = ∂[u j] (v i)

/-- Some drift has a local energy of at least `e` everywhere. By Barta's inequality, every state in
the potential `W` then has a mean energy of at least `e`. This is how we state lower bounds. -/
def HasFloor (W : E → ℝ) (e : ℝ) : Prop := ∃ v : ι → Obs E ℝ, ∀ x, e ≤ W x - bohm u v x / 2

/-- A mean on the observables, with a drift that integrates them by parts. -/
structure Ensemble where
  /-- The mean value. -/
  mean : Obs E ℝ →ₗ[ℝ] ℝ
  /-- The gradient of the logarithm of the wave function. -/
  drift : ι → Obs E ℝ
  /-- The mean is positive and normalised. -/
  mean_le {f : Obs E ℝ} {c : ℝ} : (∀ x, f x ≤ c) → mean f ≤ c
  /-- Integration by parts: the derivative of `f ψ ^ 2` has the integral zero. -/
  parts (i : ι) (f : Obs E ℝ) : mean (∂[u i] f + 2 * drift i * f) = 0

variable {u} {v : ι → Obs E ℝ} {U W : Obs E ℝ} {e : ℝ}

theorem bohm_apply (x : E) : bohm u v x = ∑ i, (∂[u i] (v i) x + v i x ^ 2) := by simp [bohm]

theorem generator_eq_sum (f : Obs E ℝ) :
    generator u v f = ∑ i, (∂[u i] (∂[u i] f) + 2 * v i * ∂[u i] f) := by
  simp only [generator, laplace, sum_add_distrib, mul_sum, mul_assoc]

/-- Differentiating `Δψ / ψ` gives the left side of Riccati's equation. -/
theorem deriv_bohm [FiniteDimensional ℝ E] (curl : IsCurlFree u v) (j : ι) :
    ∂[u j] (bohm u v) = generator u v (v j) := by
  rw [bohm, map_sum, generator_eq_sum]
  --> ⊢ ∑ x, ∂[u j] (∂[u x] (v x) + v x ^ 2) = ∑ i, (∂[u i] (∂[u i] (v j)) + 2 * v i * ∂[u i] (v j))
  refine sum_congr rfl fun i _ => ?_
  --> i : ι;  x✝ : i ∈ univ
  --> ⊢ ∂[u j] (∂[u i] (v i) + v i ^ 2) = ∂[u i] (∂[u i] (v j)) + 2 * v i * ∂[u i] (v j)
  rw [map_add, deriv_comm]
  --> ⊢ ∂[u i] (∂[u j] (v i)) + ∂[u j] (v i ^ 2) = ∂[u i] (∂[u i] (v j)) + 2 * v i * ∂[u i] (v j)
  simp [curl j, mul_assoc]

theorem HasFloor.mono {U W : E → ℝ} {e' : ℝ} (h : HasFloor u U e)
    (le : ∀ x, U x - e ≤ W x - e') : HasFloor u W e' :=
  h.imp fun _ h x => by linarith [h x, le x]

namespace Ensemble

variable (S : Ensemble u) {f g : Obs E ℝ} {c : ℝ}

section

omit [Fintype ι]

theorem le_mean (h : ∀ x, c ≤ f x) : c ≤ S.mean f := by
  simpa using S.mean_le (f := -f) (c := -c) (by simpa)

@[simp] theorem mean_one : S.mean 1 = 1 :=
  (S.mean_le fun _ => le_rfl).antisymm (S.le_mean fun _ => le_rfl)

theorem mean_mono (h : ∀ x, f x ≤ g x) : S.mean f ≤ S.mean g := by
  simpa using S.mean_le (f := f - g) (c := 0) (by simpa)

theorem abs_mean_le (h : ∀ x, |f x| ≤ g x) : |S.mean f| ≤ S.mean g :=
  abs_le'.2 ⟨S.mean_mono fun x => le_of_abs_le (h x),
    map_neg S.mean f ▸ S.mean_mono fun x => (neg_le_abs _).trans (h x)⟩

theorem mean_two_mul (f : Obs E ℝ) : S.mean (2 * f) = 2 * S.mean f := by simp [two_mul]

end

/-- The mean kinetic energy. -/
noncomputable def kinetic : ℝ := S.mean (∑ i, S.drift i ^ 2) / 2

/-- The mean energy in the potential `W`. -/
noncomputable def energy (W : Obs E ℝ) : ℝ := S.kinetic + S.mean W

/-- The mean local energy of any drift `v` falls short of the energy, by half its mean squared
distance from the true drift. -/
theorem mean_bohm (v : ι → Obs E ℝ) :
    S.mean (bohm u v) = S.mean (∑ i, (S.drift i - v i) ^ 2) - 2 * S.kinetic := by
  rw [kinetic, mul_div_cancel₀ _ two_ne_zero, eq_sub_iff_add_eq, bohm, ← map_add, ← sum_add_distrib,
    map_sum, map_sum]
  --> ⊢ ∑ x, S.mean (∂[u x] (v x) + v x ^ 2 + S.drift x ^ 2) = ∑ x, S.mean ((S.drift x - v x) ^ 2)
  refine sum_congr rfl fun i _ => ?_
  --> i : ι;  x✝ : i ∈ univ
  --> ⊢ S.mean (∂[u i] (v i) + v i ^ 2 + S.drift i ^ 2) = S.mean ((S.drift i - v i) ^ 2)
  rw [← sub_eq_zero, ← map_sub, ← S.parts i (v i)]
  --> ⊢ S.mean (∂[u i] (v i) + v i ^ 2 + S.drift i ^ 2 - (S.drift i - v i) ^ 2) = S.mean (∂[u i] (v i) + 2 * S.drift i * v i)
  congr 1
  --> ⊢ ∂[u i] (v i) + v i ^ 2 + S.drift i ^ 2 - (S.drift i - v i) ^ 2 = ∂[u i] (v i) + 2 * S.drift i * v i
  ring

/-- The mean local energy of any drift is at most the energy. -/
theorem local_le_energy (W : Obs E ℝ) (v : ι → Obs E ℝ) :
    S.mean W - S.mean (bohm u v) / 2 ≤ S.energy W := by
  have : 0 ≤ S.mean (∑ i, (S.drift i - v i) ^ 2) :=
    S.le_mean fun x => by simp [sum_nonneg, sq_nonneg]
  rw [mean_bohm, energy]
  --> ⊢ S.mean W - (S.mean (∑ i, (S.drift i - v i) ^ 2) - 2 * S.kinetic) / 2 ≤ S.kinetic + S.mean W
  linarith

/-- **Barta's inequality** for ensembles. -/
theorem le_energy (h : HasFloor u W e) : e ≤ S.energy W := by
  obtain ⟨v, h⟩ := h
  --> v : ι → Obs E ℝ;  h : ∀ (x : E), e ≤ W x - (bohm u v) x / 2
  refine le_trans ?_ (S.local_le_energy W v)
  --> ⊢ e ≤ S.mean W - S.mean (bohm u v) / 2
  simpa [inv_mul_eq_div] using S.le_mean (c := e) (f := W - (2⁻¹ : ℝ) • bohm u v)
    (by simpa [inv_mul_eq_div])

/-- Barta's inequality for the wave function `f ψ`. -/
theorem mean_sq_mul_bohm_le (f : Obs E ℝ) (v : ι → Obs E ℝ) :
    S.mean (f ^ 2 * bohm u S.drift) ≤ S.mean (f ^ 2 * bohm u v) + S.mean (∑ i, ∂[u i] f ^ 2) := by
  simp only [bohm, mul_sum, map_sum, ← sum_add_distrib, ← map_add]
  --> ⊢ ∑ x, S.mean (f ^ 2 * (∂[u x] (S.drift x) + S.drift x ^ 2)) ≤ ∑ x, S.mean (f ^ 2 * (∂[u x] (v x) + v x ^ 2) + ∂[u x] f ^ 2)
  refine sum_le_sum fun i _ => ?_
  --> i : ι;  x✝ : i ∈ univ
  --> ⊢ S.mean (f ^ 2 * (∂[u i] (S.drift i) + S.drift i ^ 2)) ≤ S.mean (f ^ 2 * (∂[u i] (v i) + v i ^ 2) + ∂[u i] f ^ 2)
  rw [← sub_nonpos, ← map_sub, ← S.parts i (f * f * (S.drift i - v i))]
  --> ⊢ S.mean (f ^ 2 * … - …) ≤ S.mean (∂[u i] (f * f * (S.drift i - v i)) + 2 * S.drift i * (f * f * (S.drift i - v i)))
  refine S.mean_mono fun x => ?_
  --> x : E
  --> ⊢ (f ^ 2 * (∂[u i] (S.drift i) + S.drift i ^ 2) - (f ^ 2 * (∂[u i] (v i) + v i ^ 2) + ∂[u i] f ^ 2)) x ≤ (∂[u i] (f * f * (S.drift i - v i)) + 2 * S.drift i * (f * f * (S.drift i - v i))) x
  simp only [Derivation.leibniz, map_sub, smul_eq_mul, add_apply, sub_apply, mul_apply, pow_apply,
    ofNat_apply]
  --> ⊢ f x ^ 2 * ((∂[u i] (S.drift i)) x + (S.drift i) x ^ 2) - (f x ^ 2 * ((∂[u i] (v i)) x + (v i) x ^ 2) + (∂[u i] f) x ^ 2) ≤ f x * f x * ((∂[u i] (S.drift i)) x - (∂[u i] (v i)) x) + ((S.drift i) x - (v i) x) * (f x * (∂[u i] f) x + f x * (∂[u i] f) x) + 2 * (S.drift i) x * (f x * f x * ((S.drift i) x - (v i) x))
  linarith [sq_nonneg (∂[u i] f x + (S.drift i x - v i x) * f x)]

end Ensemble

variable (u W) in
/-- An ensemble whose drift is a gradient, with a local energy that is nowhere below its mean. -/
structure GroundState extends Ensemble u where
  /-- The drift is a gradient. -/
  curl : IsCurlFree u drift
  /-- For an eigenfunction this would be an equality. In the mean it still is. -/
  energy_le (x : E) : toEnsemble.energy W ≤ W x - bohm u drift x / 2

namespace GroundState

variable (G : GroundState u W) (f : Obs E ℝ)

/-- The energy of a ground state is a lower bound for all states. -/
theorem hasFloor : HasFloor u W (G.energy W) := ⟨G.drift, G.energy_le⟩

/-- **Schrödinger's equation**, tested with any observable. The excess of the local energy is
nonnegative and has the mean zero, so it vanishes against anything bounded. -/
theorem schrodinger : G.mean (f * (2 * (W - G.energy W • 1) - bohm u G.drift)) = 0 := by
  set X := 2 * (W - G.energy W • 1) - bohm u G.drift
  --> ⊢ G.mean (f * X) = 0
  have zero : G.mean X = 0 := by
    rw [map_sub, G.mean_two_mul, G.mean_bohm]
    --> ⊢ 2 * G.mean (W - G.energy W • 1) - (G.mean (∑ i, (G.drift i - G.drift i) ^ 2) - 2 * G.kinetic) = 0
    simp [Ensemble.energy]
  have pos (x) : 0 ≤ X x := by
    change 0 ≤ 2 * (W x - G.energy W * 1) - bohm u G.drift x
    linarith [G.energy_le x]
  obtain ⟨C, -, hC⟩ := f.bounded
  --> C : ℝ;  hC : ∀ (x : E), ‖f x‖ ≤ C
  simpa [zero] using G.abs_mean_le (f := f * X) (g := C • X) fun x =>
    norm_mul_le_of_le (hC x) (abs_of_nonneg (pos x)).le

/-- **Riccati's equation** `L v = ∇W`, tested with any observable. It is the gradient of
Schrödinger's, and no longer contains the unknown energy. -/
theorem riccati [FiniteDimensional ℝ E] (j : ι) :
    G.mean (f * (generator u G.drift (G.drift j) - 2 * ∂[u j] W)) = 0 := by
  have parts := G.parts j (f * (2 * (W - G.energy W • 1) - bohm u G.drift))
  --> parts : G.mean (∂[u j] (f * (2 * (W - G.energy W • 1) - bohm u G.drift)) + 2 * G.drift j * (f * (2 * (W - G.energy W • 1) - bohm u G.drift))) = 0
  rw [← G.schrodinger (∂[u j] f + 2 * G.drift j * f), eq_comm, ← sub_eq_zero, ← map_sub] at parts
  --> parts : G.mean ((∂[u j] f + 2 * G.drift j * f) * … - (∂[u j] … + 2 * G.drift j * (f * (2 * (W - G.energy W • 1) - bohm u G.drift)))) = 0
  rw [← deriv_bohm G.curl, ← parts]
  --> ⊢ G.mean (f * (∂[u j] (bohm u G.drift) - 2 * ∂[u j] W)) = G.mean ((∂[u j] f + 2 * G.drift j * f) * (2 * (W - G.energy W • 1) - bohm u G.drift) - (∂[u j] (f * (2 * (W - G.energy W • 1) - bohm u G.drift)) + 2 * G.drift j * (f * (2 * (W - G.energy W • 1) - bohm u G.drift))))
  congr 1
  --> ⊢ f * (∂[u j] (bohm u G.drift) - 2 * ∂[u j] W) = (∂[u j] f + 2 * G.drift j * f) * (2 * (W - G.energy W • 1) - bohm u G.drift) - (∂[u j] (f * (2 * (W - G.energy W • 1) - bohm u G.drift)) + 2 * G.drift j * (f * (2 * (W - G.energy W • 1) - bohm u G.drift)))
  simp only [Derivation.leibniz, map_sub, Derivation.map_smul, Derivation.map_one_eq_zero,
    smul_zero, Obs.deriv_ofNat, smul_eq_mul]
  --> ⊢ … = … - (f * (2 * (∂[u j] W - 0) + (W - G.energy W • 1) * 0 - ∂[u j] (bohm u G.drift)) + … * ∂[u j] f + …)
  ring

/-- Suppose that the ground-state energy is no lower in `U` than in `W`. Then changing `W` to `U`
takes from the state `f ψ` at most its excitation energy, which is the right side. -/
theorem compare (h : HasFloor u U (G.energy W)) :
    G.mean (f ^ 2 * (W - U)) ≤ G.mean (∑ i, ∂[u i] f ^ 2) / 2 := by
  obtain ⟨v, h⟩ := h
  --> v : ι → Obs E ℝ;  h : ∀ (x : E), G.energy W ≤ U x - (bohm u v) x / 2
  have eq := G.schrodinger (f ^ 2)
  --> eq : G.mean (f ^ 2 * (2 * (W - G.energy W • 1) - bohm u G.drift)) = 0
  have le : G.mean (2 * (f ^ 2 * (W - U)) + f ^ 2 * bohm u v) ≤
      G.mean (f ^ 2 * (2 * (W - G.energy W • 1))) := G.mean_mono fun x => by
    --> x : E  ⊢ (2 * (f ^ 2 * (W - U)) + f ^ 2 * bohm u v) x ≤ (f ^ 2 * (2 * (W - G.energy W • 1))) x
    simp only [add_apply, sub_apply, mul_apply, pow_apply, ofNat_apply, smul_apply, one_apply,
      smul_eq_mul]
    --> ⊢ 2 * (f x ^ 2 * (W x - U x)) + f x ^ 2 * (bohm u v) x ≤ f x ^ 2 * (2 * (W x - G.energy W * 1))
    linarith [mul_le_mul_of_nonneg_left (h x) (sq_nonneg (f x))]
  rw [mul_sub, map_sub] at eq
  --> eq : G.mean (f ^ 2 * (2 * (W - G.energy W • 1))) - G.mean (f ^ 2 * bohm u G.drift) = 0
  rw [map_add, G.mean_two_mul] at le
  --> le : 2 * G.mean (f ^ 2 * (W - U)) + G.mean (f ^ 2 * bohm u v) ≤ G.mean (f ^ 2 * (2 * (W - G.energy W • 1)))
  linarith [G.mean_sq_mul_bohm_le f v]

end GroundState

/-! ## Random jumps -/

variable {F : Type*} [NormedAddCommGroup F] [NormedSpace ℝ F] [MeasurableSpace F]
  [OpensMeasurableSpace F] [FiniteDimensional ℝ E] (p : Measure F) [IsProbabilityMeasure p]
  (L : F →L[ℝ] E)

theorem Obs.le_smear {f : Obs E ℝ} (h : ∀ x, e ≤ f x) (x : E) : e ≤ smear p L f x := by
  simpa [smear_apply] using
    integral_mono (integrable_const e) (f.integrable_comp p (φ := (x + L ·))) fun _ => h _

/-- Jensen's inequality for the square. -/
theorem Obs.smear_sq_le (f : Obs E ℝ) (x : E) : smear p L f x ^ 2 ≤ smear p L (f ^ 2) x := by
  set m := smear p L f x
  --> ⊢ m ^ 2 ≤ ((smear p L) (f ^ 2)) x
  have := le_smear p L (e := -m ^ 2) (f := f ^ 2 - (2 * m) • f) (fun y => by
    --> y : E  ⊢ -m ^ 2 ≤ (f ^ 2 - (2 * m) • f) y
    change _ ≤ f y ^ 2 - 2 * m * f y
    --> ⊢ -m ^ 2 ≤ f y ^ 2 - 2 * m * f y
    linarith [sq_nonneg (f y - m)]) x
  --> this : -m ^ 2 ≤ ((smear p L) (f ^ 2 - (2 * m) • f)) x
  simp only [map_sub, map_smul, sub_apply, smul_apply, smul_eq_mul] at this
  --> this : -m ^ 2 ≤ ((smear p L) (f ^ 2)) x - 2 * m * ((smear p L) f) x
  linarith

/-- Smearing a potential can't lower its ground-state energy, because the local energy is concave in
the drift. -/
theorem HasFloor.smear (h : HasFloor u W e) : HasFloor u (smear p L W) e := by
  obtain ⟨v, h⟩ := h
  --> v : ι → Obs E ℝ;  h : ∀ (x : E), e ≤ W x - (bohm u v) x / 2
  refine ⟨fun i => Obs.smear p L (v i), fun x => ?_⟩
  --> x : E  ⊢ e ≤ ((Obs.smear p L) W) x - (bohm u fun i => (Obs.smear p L) (v i)) x / 2
  have := le_smear p L (e := e) (f := W - (2⁻¹ : ℝ) • bohm u v) (by simpa [inv_mul_eq_div]) x
  --> this : e ≤ ((Obs.smear p L) (W - 2⁻¹ • bohm u v)) x
  have concave : bohm u (fun i => Obs.smear p L (v i)) x ≤ Obs.smear p L (bohm u v) x := by
    simp only [bohm, map_sum, map_add, _root_.sum_apply]
    --> ⊢ ∑ i, (∂[u i] ((Obs.smear p L) (v i)) + (Obs.smear p L) (v i) ^ 2) x ≤ ∑ i, ((Obs.smear p L) (∂[u i] (v i)) + (Obs.smear p L) (v i ^ 2)) x
    exact sum_le_sum fun i _ => add_le_add (by rw [deriv_smear]) (smear_sq_le ..)
  simp only [map_sub, map_smul, sub_apply, smul_apply, smul_eq_mul] at this
  --> this : e ≤ ((Obs.smear p L) W) x - 2⁻¹ * ((Obs.smear p L) (bohm u v)) x
  linarith

/-- **No jump lowers the energy.** A random jump leaves the kinetic energy alone. So the potential
energy that it takes from the state `f ψ` is at most that state's excitation energy. The jump adds
`L z` to the configuration, where `z` has the law `p`. -/
theorem GroundState.jump (G : GroundState u W) (f : Obs E ℝ) :
    G.mean (f ^ 2 * (W - smear p L W)) ≤ G.mean (∑ i, ∂[u i] f ^ 2) / 2 :=
  G.compare f (G.hasFloor.smear p L)

end Jellium.Ground

end Ground.Ensemble

section Ground.Examples

/-! # Certificates by hand

The certificate for the electron gas is data, and much too long to read. Here are some small ones of
the same kind, for any potential `W` in any dimension. Each adds up integrations by parts, Riccati's
equation and squares. We write `v` for one component of the drift, and `A` for its derivative.
The simplest is `Ensemble.mean_drift_pow_four_le`.

They are here to be read. The bound for our system needs almost none of them. -/

open Finset

namespace Jellium.Ground

open Obs

variable {ι E : Type*} [NormedAddCommGroup E] [NormedSpace ℝ E] [Fintype ι] {u : ι → E}
  {W : Obs E ℝ}

namespace Ensemble

variable (S : Ensemble u)

omit [Fintype ι] in
/-- The principle of a certificate: terms of zero mean may be added to an inequality. -/
theorem mean_le_of_certificate {f g : Obs E ℝ} (j : ι) (P : Obs E ℝ)
    (h : ∀ x, f x ≤ g x + (∂[u j] P x + 2 * S.drift j x * P x)) : S.mean f ≤ S.mean g := by
  rw [← add_zero (S.mean g), ← S.parts j P, ← map_add]
  --> ⊢ S.mean f ≤ S.mean (g + (∂[u j] P + 2 * S.drift j * P))
  exact S.mean_mono h

omit [Fintype ι] in
/-- **The derivative of the drift bounds its powers.** We integrate `v ^ 3` by parts, and what is
left is the square of `v ^ 2 + 3 / 2 * A`. -/
theorem mean_drift_pow_four_le (j : ι) :
    S.mean (S.drift j ^ 4) ≤ 9 / 4 * S.mean (∂[u j] (S.drift j) ^ 2) := by
  rw [← smul_eq_mul, ← map_smul]
  --> ⊢ S.mean (S.drift j ^ 4) ≤ S.mean ((9 / 4) • ∂[u j] (S.drift j) ^ 2)
  refine S.mean_le_of_certificate j (S.drift j ^ 3) fun x => ?_
  --> x : E
  --> ⊢ (S.drift j ^ 4) x ≤ ((9 / 4) • ∂[u j] (S.drift j) ^ 2) x + ((∂[u j] (S.drift j ^ 3)) x + 2 * (S.drift j) x * (S.drift j ^ 3) x)
  have chain : ∂[u j] (S.drift j ^ 3) x = 3 * (S.drift j x ^ 2 * ∂[u j] (S.drift j) x) := by simp
  change S.drift j x ^ 4 ≤ 9 / 4 * ∂[u j] (S.drift j) x ^ 2 + (_ + _ * S.drift j x ^ 3)
  --> ⊢ (S.drift j) x ^ 4 ≤ 9 / 4 * (∂[u j] (S.drift j)) x ^ 2 + ((∂[u j] (S.drift j ^ 3)) x + 2 * (S.drift j) x * (S.drift j) x ^ 3)
  linear_combination sq_nonneg (S.drift j x ^ 2 + 3 / 2 * ∂[u j] (S.drift j) x) - chain

/-- The rate at which the density `ψ ^ 2` is thinned by the flow `X`. It is the paper's `2 D·X`. -/
noncomputable def outflow (X : ι → Obs E ℝ) : Obs E ℝ := ∑ i, (∂[u i] (X i) + 2 * S.drift i * X i)

/-- Integration by parts along the flow `X`. -/
theorem mean_mul_outflow (q : Obs E ℝ) (X : ι → Obs E ℝ) :
    S.mean (q * S.outflow X) + S.mean (∑ i, ∂[u i] q * X i) = 0 := by
  rw [outflow, mul_sum, ← map_add, ← sum_add_distrib, map_sum]
  --> ⊢ ∑ x, S.mean (q * (∂[u x] (X x) + 2 * S.drift x * X x) + ∂[u x] q * X x) = 0
  refine sum_eq_zero fun i _ => ?_
  --> i : ι;  x✝ : i ∈ univ  ⊢ S.mean (q * (∂[u i] (X i) + 2 * S.drift i * X i) + ∂[u i] q * X i) = 0
  rw [← S.parts i (q * X i), Derivation.leibniz, smul_eq_mul, smul_eq_mul]
  --> ⊢ … = S.mean (q * ∂[u i] (X i) + X i * ∂[u i] q + 2 * S.drift i * (q * X i))
  congr 1
  --> ⊢ … + ∂[u i] q * X i = q * ∂[u i] (X i) + X i * ∂[u i] q + 2 * S.drift i * (q * X i)
  ring

/-- The generator is symmetric, and its quadratic form is Dirichlet's. -/
theorem mean_mul_generator (f g : Obs E ℝ) :
    S.mean (f * generator u S.drift g) + S.mean (∑ i, ∂[u i] f * ∂[u i] g) = 0 :=
  generator_eq_sum (u := u) g ▸ S.mean_mul_outflow f _

/-- **Cramér and Rao's bound.** If a flow changes `q` but hardly changes the density, then `q` must
fluctuate. The square is that of `t * q + S.outflow X`. -/
theorem cramer_rao (q : Obs E ℝ) (X : ι → Obs E ℝ) :
    S.mean (∑ i, ∂[u i] q * X i) ^ 2 ≤ S.mean (q ^ 2) * S.mean (S.outflow X ^ 2) := by
  rw [eq_neg_of_add_eq_zero_right (S.mean_mul_outflow q X)]
  --> ⊢ (-S.mean (q * S.outflow X)) ^ 2 ≤ S.mean (q ^ 2) * S.mean (S.outflow X ^ 2)
  have square (t : ℝ) : 0 ≤ S.mean (q ^ 2) * (t * t) + 2 * S.mean (q * S.outflow X) * t +
      S.mean (S.outflow X ^ 2) := by
    have := S.le_mean (f := (t • q + S.outflow X) ^ 2) fun _ => sq_nonneg _
    --> this : 0 ≤ S.mean ((t • q + S.outflow X) ^ 2)
    simp only [add_sq, smul_pow, mul_assoc, smul_mul_assoc, map_add, map_smul, S.mean_two_mul,
      smul_eq_mul] at this
    --> this : 0 ≤ t ^ 2 * S.mean (q ^ 2) + 2 * (t * S.mean (q * S.outflow X)) + S.mean (S.outflow X ^ 2)
    linear_combination this
  have := discrim_le_zero square
  --> this : discrim (S.mean (q ^ 2)) (2 * S.mean (q * S.outflow X)) (S.mean (S.outflow X ^ 2)) ≤ 0
  rw [discrim] at this
  --> this : (2 * S.mean (q * S.outflow X)) ^ 2 - 4 * S.mean (q ^ 2) * S.mean (S.outflow X ^ 2) ≤ 0
  linear_combination this / 4

/-- Fisher's information, the last factor in `cramer_rao`, needs only the derivatives of the
drift. -/
theorem mean_outflow_sq [FiniteDimensional ℝ E] (X : ι → Obs E ℝ) : S.mean (S.outflow X ^ 2) =
    S.mean (∑ i, ∑ j, (∂[u i] (X j) * ∂[u j] (X i) - 2 * X i * ∂[u i] (S.drift j) * X j)) := by
  rw [sq, ← add_left_inj, S.mean_mul_outflow, outflow]
  --> ⊢ 0 = … + S.mean (∑ i, ∂[u i] (∑ i, (∂[u i] (X i) + 2 * S.drift i * X i)) * X i)
  simp only [map_sum, sum_mul, ← sum_add_distrib]
  --> ⊢ 0 = ∑ x, ∑ x_1, (S.mean (∂[u x] (X x_1) * ∂[u x_1] (X x) - 2 * X x * ∂[u x] (S.drift x_1) * X x_1) + S.mean (∂[u x] (∂[u x_1] (X x_1) + 2 * S.drift x_1 * X x_1) * X x))
  refine (sum_eq_zero fun i _ => sum_eq_zero fun j _ => ?_).symm
  --> i : ι;  x✝¹ : i ∈ univ;  j : ι;  x✝ : j ∈ univ
  --> ⊢ S.mean (∂[u i] (X j) * ∂[u j] (X i) - 2 * X i * ∂[u i] (S.drift j) * X j) + S.mean (∂[u i] (∂[u j] (X j) + 2 * S.drift j * X j) * X i) = 0
  rw [← map_add, ← S.parts j (X i * ∂[u i] (X j))]
  --> ⊢ S.mean (∂[u i] (X j) * ∂[u j] (X i) - 2 * X i * ∂[u i] (S.drift j) * X j + … * X i) = S.mean (∂[u j] (X i * ∂[u i] (X j)) + 2 * S.drift j * (X i * ∂[u i] (X j)))
  congr 1
  --> ⊢ … + … = ∂[u j] (X i * ∂[u i] (X j)) + …
  simp only [map_add, Derivation.leibniz, Obs.deriv_ofNat, smul_eq_mul, deriv_comm (y := u j)]
  --> ⊢ … + (∂[u i] (∂[u j] (X j)) + (2 * S.drift j * ∂[u i] (X j) + X j * (2 * ∂[u i] (S.drift j) + S.drift j * 0))) * X i = X i * ∂[u i] (∂[u j] (X j)) + ∂[u i] (X j) * ∂[u j] (X i) + …
  ring

end Ensemble

namespace GroundState

variable [FiniteDimensional ℝ E] (G : GroundState u W) (f : Obs E ℝ) (j : ι)

/-- Riccati's equation, integrated by parts. So it needs only first derivatives of the drift. -/
theorem riccati_parts :
    2 * G.mean (f * ∂[u j] W) + G.mean (∑ i, ∂[u i] f * ∂[u i] (G.drift j)) = 0 := by
  have equation := G.riccati f j
  --> equation : G.mean (f * (generator u G.drift (G.drift j) - 2 * ∂[u j] W)) = 0
  rw [mul_sub, map_sub, mul_left_comm, G.mean_two_mul] at equation
  --> equation : G.mean (f * generator u G.drift (G.drift j)) - 2 * G.mean (f * ∂[u j] W) = 0
  linear_combination G.mean_mul_generator f (G.drift j) - equation

/-- **The sum rule.** Tested with the drift itself, Riccati's equation says that the square of the
Hessian of `log ψ` is on average the Hessian of the potential. -/
theorem mean_sum_hessian_sq :
    G.mean (∑ i, ∂[u i] (G.drift j) ^ 2) = G.mean (∂[u j] (∂[u j] W)) := by
  have parts := G.parts j (∂[u j] W)
  --> parts : G.mean (∂[u j] (∂[u j] W) + 2 * G.drift j * ∂[u j] W) = 0
  rw [map_add, mul_assoc, G.mean_two_mul] at parts
  --> parts : G.mean (∂[u j] (∂[u j] W)) + 2 * G.mean (G.drift j * ∂[u j] W) = 0
  simp only [sq]
  --> ⊢ G.mean (∑ x, ∂[u x] (G.drift j) * ∂[u x] (G.drift j)) = G.mean (∂[u j] (∂[u j] W))
  linear_combination G.riccati_parts (G.drift j) j - parts

/-- **A ground state can't be squeezed.** Every observable fluctuates, by an amount that depends
only on the potential's curvature. The squares are those of `v + f` and `A + ω`. An oscillator of
frequency `ω` would give equality for `f = ω * x`. -/
theorem le_mean_sq {ω : ℝ} (hω : 0 ≤ ω) :
    4 * ω * G.mean (∂[u j] f) - ω ^ 2 - G.mean (∂[u j] (∂[u j] W)) ≤ 4 * ω * G.mean (f ^ 2) := by
  have := G.mean_le_of_certificate j ((4 * ω) • f + (2 * ω) • G.drift j)
    (f := (4 * ω) • ∂[u j] f - ω ^ 2 • 1 - ∑ i, ∂[u i] (G.drift j) ^ 2) (g := (4 * ω) • f ^ 2)
    fun x => by
      --> x : E
      --> ⊢ ((4 * ω) • ∂[u j] f - ω ^ 2 • 1 - ∑ i, ∂[u i] (G.drift j) ^ 2) x ≤ ((4 * ω) • f ^ 2) x + ((∂[u j] ((4 * ω) • f + (2 * ω) • G.drift j)) x + 2 * (G.drift j) x * ((4 * ω) • f + (2 * ω) • G.drift j) x)
      have diagonal := single_le_sum (fun i _ => sq_nonneg (∂[u i] (G.drift j) x)) (mem_univ j)
      --> diagonal : (∂[u j] (G.drift j)) x ^ 2 ≤ ∑ x_1, (∂[u x_1] (G.drift j)) x ^ 2
      simp
      --> ⊢ 4 * ω * (∂[u j] f) x ≤ 4 * ω * f x ^ 2 + (4 * ω * (∂[u j] f) x + 2 * ω * (∂[u j] (G.drift j)) x + 2 * (G.drift j) x * (4 * ω * f x + 2 * ω * (G.drift j) x)) + ∑ x_1, (∂[u x_1] (G.drift j)) x ^ 2 + ω ^ 2
      linear_combination 4 * ω * sq_nonneg (G.drift j x + f x) +
        sq_nonneg (∂[u j] (G.drift j) x + ω) + diagonal
  --> this : G.mean ((4 * ω) • ∂[u j] f - ω ^ 2 • 1 - ∑ i, ∂[u i] (G.drift j) ^ 2) ≤ G.mean ((4 * ω) • f ^ 2)
  simpa only [map_sub, map_smul, G.mean_one, smul_eq_mul, mul_one, G.mean_sum_hessian_sq] using this

end GroundState

end Jellium.Ground

end Ground.Examples

section Ground.Resolvent

/-! # The maximum principle and the resolvent

Here we start to construct a ground state. We write `2 H` as `U - Δ`, so `U` is twice the potential.

An observable need not attain its supremum, but a limit of its shifts does, and this gives a
maximum principle on the whole space.

If the operator `U - Δ` has a bounded positive supersolution, then `(U - Δ) ψ = 1` can be solved.
Replace `Δ` by finite differences and relax towards the solution. The supersolution bounds the
iterates, and also their derivatives, which obey the same recursion. So compactness gives a limit,
and no elliptic regularity is needed. -/

open Filter Finset Topology

namespace Jellium.Ground

open Obs

variable {α ι E : Type*} [NormedAddCommGroup E] [NormedSpace ℝ E] [Fintype ι] (u : ι → E)

/-! ## Finite differences -/

/-- The finite-difference Laplacian with the step `h`. -/
noncomputable def diffLaplace (h : ℝ) : Module.End ℝ (Obs E ℝ) :=
  (h ^ 2)⁻¹ • ∑ i, ((shift (h • u i)).toLinearMap + (shift (h • -u i)).toLinearMap - 2)

theorem diffLaplace_apply (h : ℝ) (f : Obs E ℝ) (x : E) :
    diffLaplace u h f x = ∑ i, (f (x + h • u i) + f (x + h • -u i) - 2 * f x) / h ^ 2 := by
  simp [diffLaplace, ← sum_div, inv_mul_eq_div, -sum_sub_distrib]

theorem deriv_diffLaplace (h : ℝ) (f : Obs E ℝ) (y : E) :
    ∂[y] (diffLaplace u h f) = diffLaplace u h (∂[y] f) := by
  simp [diffLaplace]

/-- A step of length `τ` along the heat flow of `U - Δ`, in finite differences. -/
noncomputable def relax (U : Obs E ℝ) (h τ : ℝ) : Module.End ℝ (Obs E ℝ) :=
  1 + τ • (diffLaplace u h - LinearMap.mulLeft ℝ U)

theorem relax_apply (U f : Obs E ℝ) (h τ : ℝ) :
    relax u U h τ f = f + τ • (diffLaplace u h f - U * f) := rfl

/-- Short steps preserve positivity. -/
theorem exists_relax_nonneg (U : Obs E ℝ) (h : ℝ) :
    ∃ τ > 0, ∀ f : Obs E ℝ, (∀ x, 0 ≤ f x) → ∀ x, 0 ≤ relax u U h τ f x := by
  obtain ⟨C, pos, hC⟩ := U.exists_le
  --> C : ℝ;  pos : C > 0;  hC : ∀ (x : E), U x ≤ C
  refine ⟨(C + ∑ _ : ι, 2 / h ^ 2)⁻¹, by positivity, fun f hf x => ?_⟩
  --> f : Obs E ℝ;  hf : ∀ (x : E), 0 ≤ f x;  x : E  ⊢ 0 ≤ ((relax u U h (C + ∑ x, 2 / h ^ 2)⁻¹) f) x
  have : -((C + ∑ _ : ι, 2 / h ^ 2) * f x) ≤ diffLaplace u h f x - U x * f x := by
    grw [diffLaplace_apply, ← hf (x + h • u _), ← hf (x + h • -u _), hC]
    --> ⊢ -((C + ∑ x, 2 / h ^ 2) * f x) ≤ ∑ i, (0 + 0 - 2 * f x) / h ^ 2 - C * f x
    · simp only [sum_const, nsmul_eq_mul]
      --> ⊢ -((C + ↑(#univ) * (2 / h ^ 2)) * f x) ≤ ↑(#univ) * ((0 + 0 - 2 * f x) / h ^ 2) - C * f x
      exact le_of_eq (by ring)
    --> ⊢ 0 ≤ f x
    · exact hf x
  --> this : -((C + ∑ x, 2 / h ^ 2) * f x) ≤ ((diffLaplace u h) f) x - U x * f x
  simp only [relax_apply, add_apply, smul_apply, sub_apply, mul_apply, smul_eq_mul]
  --> ⊢ 0 ≤ f x + (C + ∑ x, 2 / h ^ 2)⁻¹ * (((diffLaplace u h) f) x - U x * f x)
  grw [← this, mul_neg, inv_mul_cancel_left₀ (by positivity), add_neg_cancel]

/-- A supersolution `w` bounds the response to any tame source `g`, with all its derivatives. -/
theorem isTameTo_of_relax {U w : Obs E ℝ} {h τ : α → ℝ} (hτ : ∀ a, 0 ≤ τ a) (hw : ∀ x, 0 ≤ w x)
    (pos : ∀ a (f : Obs E ℝ), (∀ x, 0 ≤ f x) → ∀ x, 0 ≤ relax u U (h a) (τ a) f x)
    (super : ∀ a x, relax u U (h a) (τ a) w x + τ a ≤ w x) {k : ℕ} {g ψ : α × ℕ → Obs E ℝ}
    (hg : IsTameTo k fun p => ⇑(g p)) (start : ∀ a, ψ (a, 0) = 0)
    (step : ∀ a j, ψ (a, j + 1) = relax u U (h a) (τ a) (ψ (a, j)) + τ a • g (a, j)) :
    IsTameTo k fun p => ⇑(ψ p) := by
  induction k generalizing g ψ with
  | zero =>
    --> hg : IsTameTo 0 fun p => ⇑(g p)  ⊢ IsTameTo 0 fun p => ⇑(ψ p)
    obtain ⟨C, hC, source⟩ := hg.bounded
    --> C : ℝ;  hC : C > 0;  source : ∀ (a : α × ℕ) (x : E), ‖(g a) x‖ ≤ C
    obtain ⟨M, -, hM⟩ := w.exists_le
    -- Each step preserves order, so the iterates stay between `-C * w` and `C * w`.
    --> M : ℝ;  hM : ∀ (x : E), w x ≤ M
    suffices ∀ a j x, |ψ (a, j) x| ≤ C * w x from ⟨C * M, fun p x => (this ..).trans (by grw [hM])⟩
    intro a j
    --> a : α;  j : ℕ  ⊢ ∀ (x : E), |(ψ (a, j)) x| ≤ C * w x
    induction j with
    --> ⊢ ∀ (x : E), |(ψ (a, 0)) x| ≤ C * w x
    | zero => simpa [start, hC]
    | succ j ih =>
      --> ih : ∀ (x : E), |(ψ (a, j)) x| ≤ C * w x  ⊢ ∀ (x : E), |(ψ (a, j + 1)) x| ≤ C * w x
      intro x
      --> x : E
      have upper := pos a (C • w - ψ (a, j)) (fun x => sub_nonneg.2 (le_of_abs_le (ih x))) x
      --> upper : 0 ≤ ((relax u U (h a) (τ a)) (C • w - ψ (a, j))) x
      have lower := pos a (C • w - -ψ (a, j))
        (fun x => sub_nonneg.2 ((neg_le_abs _).trans (ih x))) x
      --> lower : 0 ≤ ((relax u U (h a) (τ a)) (C • w - -ψ (a, j))) x
      simp only [step, map_sub, map_neg, map_smul, sub_apply, neg_apply, add_apply, smul_apply,
        smul_eq_mul, sub_nonneg] at upper lower ⊢
      --> upper : ((relax u U (h a) (τ a)) (ψ (a, j))) x ≤ C * ((relax u U (h a) (τ a)) w) x
      --> lower : -((relax u U (h a) (τ a)) (ψ (a, j))) x ≤ C * ((relax u U (h a) (τ a)) w) x
      --> ⊢ |((relax u U (h a) (τ a)) (ψ (a, j))) x + τ a * (g (a, j)) x| ≤ C * w x
      have := hτ a
      --> this : 0 ≤ τ a
      grw [abs_add_le, abs_le'.2 ⟨upper, lower⟩, abs_mul, abs_of_nonneg this, ← Real.norm_eq_abs,
        source, ← super a x, mul_add, mul_comm (τ a)]
  | succ k ih =>
    -- A derivative obeys the same recursion, with a source that involves only lower derivatives.
    --> ih : ∀ {g ψ : α × ℕ → Obs E ℝ}, (IsTameTo k fun p => ⇑(g p)) → (∀ (a : α), ψ (a, 0) = 0) → (∀ (a : α) (j : ℕ), ψ (a, j + 1) = (relax u U (h a) (τ a)) (ψ (a, j)) + τ a • g (a, j)) → IsTameTo k fun p => ⇑(ψ p)
    --> hg : IsTameTo (k + 1) fun p => ⇑(g p)  ⊢ IsTameTo (k + 1) fun p => ⇑(ψ p)
    have low := ih hg.of_succ start step
    --> low : IsTameTo k fun p => ⇑(ψ p)
    refine low.succ (fun p x => ((ψ p).differentiable x).hasFDerivAt) fun y =>
      ih (g := fun p => ∂[y] (g p) - ∂[y] U * ψ p) (ψ := fun p => ∂[y] (ψ p))
        ((hg.2.2 y).sub (((∂[y] U).isTame _ k).mul low)) (by simp [start]) fun a j => ?_
    --> y : E;  a : α;  j : ℕ
    --> ⊢ ∂[y] (ψ (a, j + 1)) = (relax u U (h a) (τ a)) (∂[y] (ψ (a, j))) + τ a • (∂[y] (g (a, j)) - ∂[y] U * ψ (a, j))
    simp only [step, relax_apply, map_add, map_sub, Derivation.map_smul, Derivation.leibniz,
      deriv_diffLaplace, smul_eq_mul, mul_comm (ψ _)]
    --> ⊢ ∂[y] (ψ (a, j)) + τ a • ((diffLaplace u (h a)) (∂[y] (ψ (a, j))) - (U * ∂[y] (ψ (a, j)) + ∂[y] U * ψ (a, j))) + τ a • ∂[y] (g (a, j)) = ∂[y] (ψ (a, j)) + τ a • ((diffLaplace u (h a)) (∂[y] (ψ (a, j))) - U * ∂[y] (ψ (a, j))) + …
    module

variable [FiniteDimensional ℝ E]

/-- Second differences approximate second derivatives uniformly on a tame family. -/
theorem IsTame.second_difference {f : α → Obs E ℝ} (hf : IsTame fun a => ⇑(f a)) (y : E) :
    ∃ C, ∀ a x, ∀ h > (0 : ℝ), |(f a (x + h • y) + f a (x + h • -y) - 2 * f a x) / h ^ 2 -
      ∂[y] (∂[y] (f a)) x| ≤ C * h := by
  obtain ⟨C, hC⟩ := IsTame.taylor (f := fun a => ⇑(∂[y] (f a))) (hf.deriv y)
  --> C : ℝ
  --> hC : ∀ (a : α) (x y_1 : E), ‖(∂[y] (f a)) (x + y_1) - (∂[y] (f a)) x - (fderiv ℝ (⇑(∂[y] (f a))) x) y_1‖ ≤ C * ‖y_1‖ ^ 2
  refine ⟨2 * |C| * ‖y‖ ^ 2, fun a x h pos => ?_⟩
  --> a : α;  x : E;  h : ℝ;  pos : h > 0  ⊢ … ≤ 2 * |C| * ‖y‖ ^ 2 * h
  have deriv (t) := (((f a).hasDerivAt x y t).fun_add ((f a).hasDerivAt x (-y) t)).fun_sub
    ((hasDerivAt_pow 2 t).mul_const (∂[y] (∂[y] (f a)) x))
  --> deriv : ∀ (t : ℝ), HasDerivAt (fun i => (f a) (x + i • y) + (f a) (x + i • -y) - i ^ 2 * (∂[y] (∂[y] (f a))) x) ((∂[y] (f a)) (x + t • y) + (∂[-y] (f a)) (x + t • -y) - ↑2 * t ^ (2 - 1) * (∂[y] (∂[y] (f a))) x) t
  have mean := norm_image_sub_le_of_norm_deriv_le_segment' (C := 2 * |C| * (h * ‖y‖) ^ 2)
    (fun t _ => (deriv t).hasDerivWithinAt) (fun t ⟨low, high⟩ => ?_) h ⟨pos.le, le_rfl⟩
  --> t : ℝ;  x✝ : t ∈ Set.Ico 0 h;  low : 0 ≤ t;  high : t < h
  --> ⊢ ‖(∂[y] (f a)) (x + t • y) + (∂[-y] (f a)) (x + t • -y) - ↑2 * t ^ (2 - 1) * (∂[y] (∂[y] (f a))) x‖ ≤ 2 * |C| * (h * ‖y‖) ^ 2
  · have both := norm_sub_le_of_le (hC a x (t • y)) (hC a x (t • -y))
    --> both : ‖(∂[y] (f a)) (x + t • y) - (∂[y] (f a)) x - (fderiv ℝ (⇑(∂[y] (f a))) x) (t • y) - ((∂[y] (f a)) (x + t • -y) - (∂[y] (f a)) x - (fderiv ℝ (⇑(∂[y] (f a))) x) (t • -y))‖ ≤ C * ‖t • y‖ ^ 2 + C * ‖t • -y‖ ^ 2
    simp only [deriv_apply, map_smul, map_neg, norm_smul, norm_neg, Real.norm_of_nonneg low,
      smul_eq_mul] at both ⊢
    --> both : ‖(fderiv ℝ (⇑(f a)) (x + t • y)) y - (fderiv ℝ (⇑(f a)) x) y - t * (fderiv ℝ (⇑(∂[y] (f a))) x) y - ((fderiv ℝ (⇑(f a)) (x + t • -y)) y - (fderiv ℝ (⇑(f a)) x) y - t * -(fderiv ℝ (⇑(∂[y] (f a))) x) y)‖ ≤ C * (t * ‖y‖) ^ 2 + C * (t * ‖y‖) ^ 2
    --> ⊢ ‖(fderiv ℝ (⇑(f a)) (x + t • y)) y + -(fderiv ℝ (⇑(f a)) (x + t • -y)) y - ↑2 * t ^ (2 - 1) * (fderiv ℝ (⇑(∂[y] (f a))) x) y‖ ≤ 2 * |C| * (h * ‖y‖) ^ 2
    grw [← high, ← le_abs_self C]
    --> ⊢ … ≤ 2 * C * (t * ‖y‖) ^ 2
    exact le_of_eq_of_le (by ring_nf) (both.trans_eq (by ring))
  --> mean : ‖(f a) (x + h • y) + (f a) (x + h • -y) - h ^ 2 * (∂[y] (∂[y] (f a))) x - ((f a) (x + 0 • y) + (f a) (x + 0 • -y) - 0 ^ 2 * (∂[y] (∂[y] (f a))) x)‖ ≤ 2 * |C| * (h * ‖y‖) ^ 2 * (h - 0)
  · rw [div_sub' (by positivity), abs_div, abs_sq, div_le_iff₀ (by positivity)]
    --> ⊢ |… - 2 * (f a) x - h ^ 2 * (∂[y] (∂[y] (f a))) x| ≤ 2 * |C| * ‖y‖ ^ 2 * h * h ^ 2
    simp only [zero_smul, add_zero, Real.norm_eq_abs] at mean
    --> mean : |… - ((f a) x + (f a) x - 0 ^ 2 * (∂[y] (∂[y] (f a))) x)| ≤ 2 * |C| * (h * ‖y‖) ^ 2 * (h - 0)
    exact le_of_eq_of_le (by ring_nf) (mean.trans_eq (by ring))

/-- Finite differences approximate the Laplacian uniformly on a tame family. -/
theorem IsTame.diffLaplace {f : α → Obs E ℝ} (hf : IsTame fun a => ⇑(f a)) :
    ∃ C, ∀ a x, ∀ h > 0, |diffLaplace u h (f a) x - laplace u (f a) x| ≤ C * h := by
  choose C hC using hf.second_difference
  --> C : E → ℝ
  --> hC : ∀ (y : E) (a : α) (x : E), ∀ h > 0, |((f a) (x + h • y) + (f a) (x + h • -y) - 2 * (f a) x) / h ^ 2 - (∂[y] (∂[y] (f a))) x| ≤ C y * h
  refine ⟨∑ i, C (u i), fun a x h pos => ?_⟩
  --> a : α;  x : E;  h : ℝ;  pos : h > 0
  --> ⊢ |((Ground.diffLaplace u h) (f a)) x - (laplace u (f a)) x| ≤ (∑ i, C (u i)) * h
  grw [diffLaplace_apply, laplace, _root_.sum_apply, ← sum_sub_distrib, abs_sum_le_sum_abs,
    hC _ a x h pos, sum_mul]

theorem eventually_diffLaplace (f : Obs E ℝ) {ε : ℝ} (hε : 0 < ε) :
    ∀ᶠ h in 𝓝[>] 0, ∀ x, |diffLaplace u h f x - laplace u f x| ≤ ε := by
  obtain ⟨C, hC⟩ := (f.isTame Unit).diffLaplace u
  --> C : ℝ;  hC : ∀ (a : Unit) (x : E), ∀ h > 0, |((diffLaplace u h) f) x - (laplace u f) x| ≤ C * h
  have small : ∀ᶠ h in 𝓝 0, C * h < ε := ContinuousAt.eventually_lt (by fun_prop) (by fun_prop)
    (by simpa)
  exact eventually_nhdsWithin_iff.2 (small.mono fun h lt pos x => (hC () x h pos).trans lt.le)

theorem Converges.laplace {l : Ultrafilter α} {f : α → Obs E ℝ} {φ : Obs E ℝ} (h : Converges l f φ)
    (x : E) : Tendsto (fun a => laplace u (f a) x) l (𝓝 (laplace u φ x)) := by
  simp only [Ground.laplace, _root_.sum_apply]
  --> ⊢ Tendsto (fun a => ∑ i, (∂[u i] (∂[u i] (f a))) x) (↑l) (𝓝 (∑ i, (∂[u i] (∂[u i] φ)) x))
  exact tendsto_finsetSum _ fun i _ => ((h.deriv _).deriv _).tendsto x

/-! ## The maximum principle -/

/-- The Laplacian is not positive at a maximum. -/
theorem laplace_nonpos {f : Obs E ℝ} {x : E} (max : ∀ y, f y ≤ f x) : laplace u f x ≤ 0 := by
  refine le_of_forall_gt_imp_ge_of_dense fun ε hε => ?_
  --> ε : ℝ;  hε : 0 < ε  ⊢ (laplace u f) x ≤ ε
  obtain ⟨h, near⟩ := (eventually_diffLaplace u f hε).exists
  --> h : ℝ;  near : ∀ (x : E), |((diffLaplace u h) f) x - (laplace u f) x| ≤ ε
  have : diffLaplace u h f x ≤ 0 := by
    grw [diffLaplace_apply, max (x + h • u _), max (x + h • -u _)]
    --> ⊢ ∑ i, (f x + f x - 2 * f x) / h ^ 2 ≤ 0
    simp [two_mul]
  linarith [(abs_le.1 (near x)).1]

/-- **The maximum principle** on the whole space. -/
theorem le_of_generator (v : ι → Obs E ℝ) {f : Obs E ℝ} {C δ : ℝ} (hδ : 0 < δ)
    (h : ∀ x, C < f x → δ ≤ generator u v f x) (x : E) : f x ≤ C := by
  -- Shift everything along a maximising sequence `z`. The limit `φ f` has a true maximum at zero.
  have bdd : BddAbove (Set.range f) := f.exists_le.imp fun _ h => Set.forall_mem_range.2 h.2
  obtain ⟨s, -, lim, mem⟩ := exists_seq_tendsto_sSup (Set.range_nonempty f) bdd
  --> s : ℕ → ℝ;  lim : Tendsto s atTop (𝓝 (sSup (Set.range ⇑f)));  mem : ∀ (n : ℕ), s n ∈ Set.range ⇑f
  choose z hz using mem
  --> z : ℕ → E;  hz : ∀ (n : ℕ), f (z n) = s n
  have limit (g : Obs E ℝ) := exists_converges (f := fun n => shift (z n) g) (.of atTop)
    fun k => (g.isTame ℕ k).comp_affine id _ z
  --> limit : ∀ (g : Obs E ℝ), ∃ φ, Converges (Ultrafilter.of atTop) (fun n => (shift (z n)) g) φ
  choose φ hφ using limit
  --> φ : Obs E ℝ → Obs E ℝ
  --> hφ : ∀ (g : Obs E ℝ), Converges (Ultrafilter.of atTop) (fun n => (shift (z n)) g) (φ g)
  have top : φ f 0 = ⨆ y, f y := tendsto_nhds_unique ((hφ f).tendsto 0) <|
    (lim.mono_left (Ultrafilter.of_le _)).congr (by simp [hz])
  have max (y) : φ f y ≤ φ f 0 := top ▸ le_of_tendsto' ((hφ f).tendsto y) fun _ => le_ciSup bdd _
  refine (le_ciSup bdd x).trans (top ▸ not_lt.1 fun lt => (laplace_nonpos u max).not_gt ?_)
  -- There its gradient vanishes, so only the Laplacian is left of the generator.
  --> lt : C < (φ f) 0  ⊢ 0 < (laplace u (φ f)) 0
  have flat (y) : ∂[y] (φ f) 0 = 0 := congr($(IsLocalMax.fderiv_eq_zero (.of_forall max)) y)
  have total := ((hφ f).laplace u 0).add <| (tendsto_finsetSum univ fun i _ =>
    ((hφ (v i)).tendsto 0).mul (((hφ f).deriv (u i)).tendsto 0)).const_mul 2
  --> total : Tendsto (fun x => (laplace u ((shift (z x)) f)) 0 + 2 * ∑ c, ((shift (z x)) (v c)) 0 * (∂[u c] ((shift (z x)) f)) 0) (↑(Ultrafilter.of atTop)) (𝓝 ((laplace u (φ f)) 0 + 2 * ∑ c, (φ (v c)) 0 * (∂[u c] (φ f)) 0))
  simpa [flat] using hδ.trans_le <| ge_of_tendsto total <|
    (((hφ f).tendsto 0).eventually_const_lt lt).mono fun n hn => by
      --> n : ℕ;  hn : C < ((shift (z n)) f) 0
      --> ⊢ δ ≤ (laplace u ((shift (z n)) f)) 0 + 2 * ∑ c, ((shift (z n)) (v c)) 0 * (∂[u c] ((shift (z n)) f)) 0
      simpa [generator, laplace] using h _ hn

/-! ## The resolvent -/

/-- **The resolvent.** If `U - Δ` has a positive supersolution, then `(U - Δ) ψ = 1` has a positive
solution. -/
theorem exists_laplace_eq {U w : Obs E ℝ} (hw : ∀ x, 0 ≤ w x)
    (super : ∀ x, laplace u w x + 2 ≤ U x * w x) :
    ∃ ψ : Obs E ℝ, (∀ x, 0 ≤ ψ x) ∧ laplace u ψ = U * ψ - 1 := by
  obtain ⟨h, small, good⟩ := exists_seq_forall_of_frequently
    ((eventually_diffLaplace u w one_pos).and self_mem_nhdsWithin).frequently
  --> h : ℕ → ℝ;  small : Tendsto h atTop (𝓝[>] 0)
  --> good : ∀ (n : ℕ), (∀ (x : E), |((diffLaplace u (h n)) w) x - (laplace u w) x| ≤ 1) ∧ 0 < h n
  choose τ hτ pos using fun m => exists_relax_nonneg u U (h m)
  -- With the mesh `h m`, the iterate `ψ (m, j)` is a partial sum of Neumann's series, and
  -- `r (m, j)` is both its next term and its residual.
  --> τ : ℕ → ℝ;  hτ : ∀ (m : ℕ), τ m > 0
  --> pos : ∀ (m : ℕ) (f : Obs E ℝ), (∀ (x : E), 0 ≤ f x) → ∀ (x : E), 0 ≤ ((relax u U (h m) (τ m)) f) x
  let r (p : ℕ × ℕ) := (relax u U (h p.1) (τ p.1) ^ p.2) 1
  let ψ (p : ℕ × ℕ) := τ p.1 • ∑ j ∈ range p.2, r (p.1, j)
  have hr (m j) : ∀ x, 0 ≤ r (m, j) x := by
    induction j with
    --> ⊢ ∀ (x : E), 0 ≤ (r (m, 0)) x
    | zero => simp [r]
    --> ih : ∀ (x : E), 0 ≤ (r (m, j)) x  ⊢ ∀ (x : E), 0 ≤ (r (m, j + 1)) x
    | succ j ih => simpa [r, pow_succ'] using pos m _ ih
  have hψ (p x) : ψ p x = τ p.1 * ∑ j ∈ range p.2, r (p.1, j) x := by simp [ψ]
  have step (m j) : ψ (m, j + 1) = relax u U (h m) (τ m) (ψ (m, j)) + τ m • 1 := by
    simp [ψ, r, sum_range_succ', pow_succ']
  -- On these fine meshes `w` is still a supersolution, so the iterates are tame.
  have tame : IsTame fun p => ⇑(ψ p) := fun k => by
    --> k : ℕ  ⊢ IsTameTo k fun p => ⇑(ψ p)
    refine isTameTo_of_relax u (fun m => (hτ m).le) hw pos (fun m x => ?_) (Obs.isTame 1 _ k)
      (by simp [ψ]) step
    --> m : ℕ;  x : E  ⊢ ((relax u U (h m) (τ m)) w) x + τ m ≤ w x
    simp only [relax_apply, add_apply, smul_apply, sub_apply, mul_apply, smul_eq_mul]
    --> ⊢ w x + τ m * (((diffLaplace u (h m)) w) x - U x * w x) + τ m ≤ w x
    linear_combination (mul_le_mul_of_nonneg_left
      (add_le_add (super x) (le_of_abs_le ((good m).1 x))) (hτ m).le)
  have residual (p x) : diffLaplace u (h p.1) (ψ p) x = r p x + U x * ψ p x - 1 := by
    have := congr($(step p.1 p.2) x)
    --> this : (ψ (p.1, p.2 + 1)) x = ((relax u U (h p.1) (τ p.1)) (ψ (p.1, p.2)) + τ p.1 • 1) x
    rw [hψ, sum_range_succ, mul_add] at this
    --> this : τ (p.1, p.2 + 1).1 * ∑ x_1 ∈ range p.2, (r ((p.1, p.2 + 1).1, x_1)) x + τ (p.1, p.2 + 1).1 * (r ((p.1, p.2 + 1).1, p.2)) x = …
    simp only [relax_apply, add_apply, smul_apply, sub_apply, mul_apply, smul_eq_mul,
      one_apply] at this
    --> this : τ p.1 * ∑ x_1 ∈ range p.2, (r (p.1, x_1)) x + τ p.1 * (r (p.1, p.2)) x = (ψ (p.1, p.2)) x + τ p.1 * (((diffLaplace u (h p.1)) (ψ (p.1, p.2))) x - U x * (ψ (p.1, p.2)) x) + τ p.1 * 1
    exact mul_left_cancel₀ (hτ p.1).ne' (by linarith [hψ p x])
  -- First take many steps, and then refine the differences.
  have : (atTop.curry atTop : Filter (ℕ × ℕ)).NeBot := by
    rw [← frequently_true_iff_neBot, frequently_curry_iff]
    --> ⊢ ∃ᶠ (x : ℕ) (y : ℕ) in atTop, True
    simp only [frequently_const]
  obtain ⟨l, le⟩ := Ultrafilter.exists_le (atTop.curry atTop : Filter (ℕ × ℕ))
  --> l : Ultrafilter (ℕ × ℕ);  le : ↑l ≤ atTop.curry atTop
  obtain ⟨φ, hφ⟩ := exists_converges l tame
  --> φ : Obs E ℝ;  hφ : Converges l ψ φ
  refine ⟨φ, fun x => ge_of_tendsto' (hφ.tendsto x) fun p => ?_, Obs.ext fun x => ?_⟩
  --> x : E;  p : ℕ × ℕ  ⊢ 0 ≤ (ψ p) x
  · exact hψ p x ▸ mul_nonneg (hτ _).le (sum_nonneg fun _ _ => hr ..)
  --> x : E  ⊢ (laplace u φ) x = (U * φ - 1) x
  obtain ⟨M, hM⟩ := tame 0
  --> M : ℝ;  hM : ∀ (a : ℕ × ℕ) (x : E), ‖(fun p => ⇑(ψ p)) a x‖ ≤ M
  obtain ⟨C, hC⟩ := tame.diffLaplace u
  -- The series has nonnegative terms and bounded sums, so its terms tend to zero.
  --> C : ℝ
  --> hC : ∀ (a : ℕ × ℕ) (x : E), ∀ h > 0, |((diffLaplace u h) (ψ a)) x - (laplace u (ψ a)) x| ≤ C * h
  have decay (m) := (summable_of_sum_range_le (hr m · x) fun j => (le_div_iff₀' (hτ m)).2
    ((hψ (m, j) x).ge.trans (le_of_abs_le (hM _ x)))).tendsto_atTop_zero
  --> decay : ∀ (m : ℕ), Tendsto (fun x_1 => (r (m, x_1)) x) atTop (𝓝 0)
  have decay : Tendsto (r · x) l (𝓝 0) := fun s hs =>
    le (mem_curry_iff.2 (.of_forall fun m => decay m hs))
  have := le_of_tendsto_of_tendsto'
    (((decay.add ((hφ.tendsto x).const_mul (U x))).sub_const 1).sub (hφ.laplace u x)).abs
    (((small.mono_right nhdsWithin_le_nhds).comp
      (tendsto_fst.mono_left (le.trans curry_le_prod))).const_mul C)
    fun p => residual p x ▸ hC p x _ (good p.1).2
  --> this : |0 + U x * φ x - 1 - (laplace u φ) x| ≤ C * 0
  exact .symm (by simpa [sub_eq_zero] using this)

/-- A nonnegative solution of `(U - Δ) ψ = 1` stays away from zero, by the maximum principle. -/
theorem isUnit_of_laplace_eq {U ψ : Obs E ℝ} (pos : ∀ x, 0 ≤ ψ x) (eq : laplace u ψ = U * ψ - 1) :
    IsUnit ψ := by
  obtain ⟨C, hC, le⟩ := U.exists_le
  --> C : ℝ;  hC : C > 0;  le : ∀ (x : E), U x ≤ C
  refine ψ.isUnit (c := 1 / 2 / C) (by positivity) fun x => le_trans ?_ (Real.le_norm_self _)
  --> x : E  ⊢ 1 / 2 / C ≤ ψ x
  refine neg_le_neg_iff.1 (le_of_generator u 0 (f := -ψ) one_half_pos (fun x lt => ?_) x)
  --> lt : -(1 / 2 / C) < (-ψ) x  ⊢ 1 / 2 ≤ (generator u 0 (-ψ)) x
  rw [show generator u 0 (-ψ) = -laplace u ψ by simp [generator, laplace], eq]
  --> ⊢ 1 / 2 ≤ (-(U * ψ - 1)) x
  simp only [neg_apply, sub_apply, mul_apply, one_apply, neg_lt_neg_iff, lt_div_iff₀ hC] at lt ⊢
  --> lt : ψ x * C < 1 / 2  ⊢ 1 / 2 ≤ -(U x * ψ x - 1)
  linarith [mul_le_mul_of_nonneg_right (le x) (pos x)]

end Jellium.Ground

end Ground.Resolvent

section Ground.Estimates

/-! # Uniform bounds on the drift

Let `(U - e - Δ) ψ = 1`. As `e` rises to the bottom of the spectrum, `ψ` blows up, but every
derivative of `log ψ` stays bounded. The maximum principle first bounds the Hessian of `log ψ` from
one side, whereupon the equation bounds the gradient. Bernstein's method then gives one more
derivative at a time. -/

open Finset Module

namespace Jellium.Ground

open Obs

variable {α ι E : Type*} [NormedAddCommGroup E] [NormedSpace ℝ E] [Fintype ι]

section Generator

variable (u : ι → E) (v : ι → Obs E ℝ) (f g : Obs E ℝ)

theorem generator_add : generator u v (f + g) = generator u v f + generator u v g := by
  simp only [generator_eq_sum, map_add, mul_add, ← sum_add_distrib, add_add_add_comm]

theorem generator_neg : generator u v (-f) = -generator u v f := by
  simp only [generator_eq_sum, map_neg, mul_neg, ← sum_neg_distrib, neg_add]

theorem generator_mul : generator u v (f * g) =
    f * generator u v g + g * generator u v f + 2 * ∑ i, ∂[u i] f * ∂[u i] g := by
  simp only [generator_eq_sum, Derivation.leibniz, map_add, smul_eq_mul, mul_sum, ← sum_add_distrib]
  --> ⊢ ∑ x, (f * ∂[u x] (∂[u x] g) + ∂[u x] g * ∂[u x] f + (g * ∂[u x] (∂[u x] f) + ∂[u x] f * ∂[u x] g) + 2 * v x * (f * ∂[u x] g + g * ∂[u x] f)) = ∑ x, (f * (∂[u x] (∂[u x] g) + 2 * v x * ∂[u x] g) + g * (∂[u x] (∂[u x] f) + 2 * v x * ∂[u x] f) + 2 * (∂[u x] f * ∂[u x] g))
  exact sum_congr rfl fun i _ => by ring

/-- The commutator of the generator with a derivative. -/
theorem generator_deriv [FiniteDimensional ℝ E] (y : E) :
    generator u v (∂[y] f) = ∂[y] (generator u v f) - 2 * ∑ i, ∂[y] (v i) * ∂[u i] f := by
  simp only [generator_eq_sum, map_sum, Derivation.leibniz, map_add, smul_eq_mul, Obs.deriv_ofNat,
    deriv_comm _ y (u _), mul_sum, ← sum_sub_distrib]
  --> ⊢ ∑ i, (∂[u i] (∂[u i] (∂[y] f)) + 2 * v i * ∂[u i] (∂[y] f)) = ∑ x, (∂[u x] (∂[u x] (∂[y] f)) + (2 * v x * ∂[u x] (∂[y] f) + ∂[u x] f * (2 * ∂[y] (v x) + v x * 0)) - 2 * (∂[y] (v x) * ∂[u x] f))
  exact sum_congr rfl fun i _ => by ring

end Generator

/-- A positive solution of `(U - level - Δ) ψ = 1`. -/
structure Resolvent (u : Basis ι ℝ E) (U : Obs E ℝ) where
  /-- The spectral parameter. -/
  level : ℝ
  /-- The solution. -/
  ψ : Obs E ℝ
  /-- Its reciprocal. -/
  q : Obs E ℝ
  q_mul : q * ψ = 1
  nonneg (x : E) : 0 ≤ ψ x
  eq : laplace u ψ = (U - level • 1) * ψ - 1

namespace Resolvent

variable {u : Basis ι ℝ E} {U f g : Obs E ℝ} (R : Resolvent u U) (i j : ι)

/-- The gradient of `log ψ`. -/
noncomputable def drift : Obs E ℝ := R.q * ∂[u i] R.ψ

theorem q_eq (x : E) : R.q x = (R.ψ x)⁻¹ := eq_inv_of_mul_eq_one_left congr($R.q_mul x)

theorem pos (x : E) : 0 < R.ψ x :=
  (R.nonneg x).lt_of_ne' (right_ne_zero_of_mul_eq_one (a := R.q x) congr($R.q_mul x))

theorem q_pos (x : E) : 0 < R.q x := R.q_eq x ▸ inv_pos.2 (R.pos x)

theorem deriv_q : ∂[u i] R.q = -(R.drift i * R.q) := by
  rw [Derivation.leibniz_of_mul_eq_one _ R.q_mul, drift, smul_eq_mul]
  --> ⊢ -R.q ^ 2 * ∂[u i] R.ψ = -(R.q * ∂[u i] R.ψ * R.q)
  ring

theorem deriv_drift :
    ∂[u i] (R.drift j) = R.q * ∂[u i] (∂[u j] R.ψ) - R.drift i * R.drift j := by
  simp only [drift, Derivation.leibniz, deriv_q, smul_eq_mul]
  --> ⊢ R.q * ∂[u i] (∂[u j] R.ψ) + ∂[u j] R.ψ * -(R.q * ∂[u i] R.ψ * R.q) = R.q * ∂[u i] (∂[u j] R.ψ) - R.q * ∂[u i] R.ψ * (R.q * ∂[u j] R.ψ)
  ring

/-- The resolvent's equation, divided by `ψ`. -/
theorem bohm_drift : bohm u R.drift = U - R.level • 1 - R.q := by
  simp only [bohm, deriv_drift, sq, sub_add_cancel]
  --> ⊢ ∑ x, R.q * ∂[u x] (∂[u x] R.ψ) = U - R.level • 1 - R.q
  rw [← mul_sum, ← laplace, R.eq]
  --> ⊢ R.q * ((U - R.level • 1) * R.ψ - 1) = U - R.level • 1 - R.q
  linear_combination (U - R.level • 1) * R.q_mul

variable [FiniteDimensional ℝ E]

theorem curl : ∂[u i] (R.drift j) = ∂[u j] (R.drift i) := by
  rw [deriv_drift, deriv_drift, deriv_comm, mul_comm (R.drift i)]

/-- `(Δ + level - U) (f ψ) = g ψ`. -/
def Solves (f g : Obs E ℝ) : Prop := generator u R.drift f = R.q * f + g

theorem solves_drift : R.Solves (R.drift j) (∂[u j] U) := by
  simp [Solves, ← deriv_bohm fun i j => R.curl i j, bohm_drift, deriv_q, mul_comm, add_comm]

variable {R} in
/-- The equation for the derivative of `f ψ`. -/
theorem Solves.deriv (h : R.Solves f g) :
    R.Solves (∂[u j] f + R.drift j * f) (∂[u j] g + R.drift j * g + ∂[u j] U * f) := by
  rw [Solves, generator_add, generator_deriv, generator_mul, h, R.solves_drift j]
  --> ⊢ ∂[u j] (R.q * f + g) - 2 * ∑ i, ∂[u j] (R.drift i) * ∂[u i] f + (R.drift j * (R.q * f + g) + f * (R.q * R.drift j + ∂[u j] U) + 2 * ∑ i, ∂[u i] (R.drift j) * ∂[u i] f) = R.q * (∂[u j] f + R.drift j * f) + …
  simp only [map_add, Derivation.leibniz, deriv_q, smul_eq_mul, R.curl j]
  --> ⊢ R.q * ∂[u j] f + f * -(R.drift j * R.q) + ∂[u j] g - 2 * ∑ x, ∂[u x] (R.drift j) * ∂[u x] f + (… + 2 * ∑ x, ∂[u x] (R.drift j) * ∂[u x] f) = …
  ring

/-- `-log ψ` is semiconcave. -/
theorem exists_neg_deriv_drift_le (u : Basis ι ℝ E) (U : Obs E ℝ) (j : ι) :
    ∃ C, ∀ (R : Resolvent u U) x, -∂[u j] (R.drift j) x ≤ C := by
  obtain ⟨B, pos, hB⟩ := (∂[u j] (∂[u j] U)).exists_le
  --> B : ℝ;  pos : B > 0;  hB : ∀ (x : E), (∂[u j] (∂[u j] U)) x ≤ B
  refine ⟨B + 1, fun R =>
    le_of_generator u R.drift (f := -∂[u j] (R.drift j)) one_pos fun x lt => ?_⟩
  --> R : Resolvent u U;  x : E;  lt : B + 1 < (-∂[u j] (R.drift j)) x
  --> ⊢ 1 ≤ (generator (⇑u) R.drift (-∂[u j] (R.drift j))) x
  rw [generator_neg, generator_deriv, R.solves_drift j]
  --> ⊢ 1 ≤ (-(∂[u j] (R.q * R.drift j + ∂[u j] U) - 2 * ∑ i, ∂[u j] (R.drift i) * ∂[u i] (R.drift j))) x
  simp only [map_add, Derivation.leibniz, deriv_q, smul_eq_mul, neg_apply, sub_apply, add_apply,
    mul_apply, ofNat_apply, _root_.sum_apply] at lt ⊢
  --> lt : B + 1 < -(∂[u j] (R.drift j)) x
  --> ⊢ 1 ≤ -(R.q x * (∂[u j] (R.drift j)) x + (R.drift j) x * -((R.drift j) x * R.q x) + (∂[u j] (∂[u j] U)) x - 2 * ∑ x_1, (∂[u j] (R.drift x_1)) x * (∂[u x_1] (R.drift j)) x)
  grw [← single_le_sum (fun i _ => R.curl j i ▸ mul_self_nonneg _) (mem_univ j), hB]
  --> ⊢ 1 ≤ -(… + B - 2 * ((∂[u j] (R.drift j)) x * (∂[u j] (R.drift j)) x))
  have := mul_nonneg (R.q_pos x).le (add_nonneg (sq_nonneg (R.drift j x))
    (show 0 ≤ -∂[u j] (R.drift j) x by linarith))
  --> this : 0 ≤ R.q x * ((R.drift j) x ^ 2 + -(∂[u j] (R.drift j)) x)
  linarith [sq_nonneg (∂[u j] (R.drift j) x + 1)]

variable {R : α → Resolvent u U} {e : ℝ} {f g g' : α → Obs E ℝ}

/-- The equation bounds the drift's square, since semiconcavity bounds its divergence from below. -/
theorem bounded_drift (low : ∀ a, e ≤ (R a).level) : IsTameTo 0 fun a => ⇑((R a).drift j) := by
  choose C hC using exists_neg_deriv_drift_le u U
  --> C : ι → ℝ;  hC : ∀ (j : ι) (R : Resolvent u U) (x : E), -(∂[u j] (R.drift j)) x ≤ C j
  obtain ⟨B, -, hB⟩ := U.exists_le
  --> B : ℝ;  hB : ∀ (x : E), U x ≤ B
  refine ⟨√(B - e + ∑ i, C i), fun a x => Real.abs_le_sqrt ?_⟩
  --> a : α;  x : E  ⊢ (fun a => ⇑((R a).drift j)) a x ^ 2 ≤ B - e + ∑ i, C i
  have eq := congr($((R a).bohm_drift) x)
  --> eq : (bohm (⇑u) (R a).drift) x = (U - (R a).level • 1 - (R a).q) x
  simp only [bohm_apply, sum_add_distrib, sub_apply, smul_apply, one_apply, smul_eq_mul] at eq
  --> eq : ∑ x_1, (∂[u x_1] ((R a).drift x_1)) x + ∑ x_1, ((R a).drift x_1) x ^ 2 = U x - (R a).level * 1 - (R a).q x
  grw [← hC _ (R a) x, sum_neg_distrib]
  --> ⊢ (fun a => ⇑((R a).drift j)) a x ^ 2 ≤ B - e + -∑ x_1, (∂[u x_1] ((R a).drift x_1)) x
  linarith [single_le_sum (fun i _ => sq_nonneg ((R a).drift i x)) (mem_univ j), low a, hB x,
    (R a).q_pos x]

/-- **Bernstein's estimate.** Apply the maximum principle to `D ^ 2 + f ^ 2`, where `D ψ` is the
derivative of `f ψ`. -/
theorem bounded_deriv (hv : IsTameTo 0 fun a => ⇑((R a).drift j)) (hf : IsTameTo 0 fun a => ⇑(f a))
    (hg : IsTameTo 0 fun a => ⇑(g a)) (hg' : IsTameTo 0 fun a => ⇑(g' a))
    (h : ∀ a, (R a).Solves (f a) (g a))
    (h' : ∀ a, (R a).Solves (∂[u j] (f a) + (R a).drift j * f a) (g' a)) :
    IsTameTo 0 fun a => ⇑(∂[u j] (f a) + (R a).drift j * f a) := by
  obtain ⟨C, hC⟩ := (((hv.mul hf).mul (hv.mul hf)).add (hg'.mul hg')).add (hf.mul (hf.sub hg))
  --> C : ℝ
  --> hC : ∀ (a : α) (x : E), ‖(fun a x => ((R a).drift j) x * (f a) x * (((R a).drift j) x * (f a) x) + (g' a) x * (g' a) x + (f a) x * ((f a) x - (g a) x)) a x‖ ≤ C
  refine ⟨√(4 * C + 2), fun a x => Real.abs_le_sqrt ?_⟩
  --> a : α;  x : E  ⊢ (fun a => ⇑(∂[u j] (f a) + (R a).drift j * f a)) a x ^ 2 ≤ 4 * C + 2
  set D := ∂[u j] (f a) + (R a).drift j * f a
  refine le_trans (by simp [D, sq, mul_self_nonneg]) <|
    le_of_generator u (R a).drift (f := D * D + f a * f a) one_pos (fun x lt => ?_) x
  --> lt : 4 * C + 2 < (D * D + f a * f a) x  ⊢ 1 ≤ (generator (⇑u) (R a).drift (D * D + f a * f a)) x
  rw [generator_add, generator_mul, generator_mul, h a, show generator u _ D = _ from h' a]
  --> ⊢ 1 ≤ (D * ((R a).q * (∂[u j] (f a) + (R a).drift j * f a) + g' a) + D * ((R a).q * (∂[u j] (f a) + (R a).drift j * f a) + g' a) + 2 * ∑ i, ∂[u i] D * ∂[u i] D + (f a * ((R a).q * f a + g a) + f a * ((R a).q * f a + g a) + 2 * ∑ i, ∂[u i] (f a) * ∂[u i] (f a))) x
  have hD : D x = ∂[u j] (f a) x + (R a).drift j x * f a x := rfl
  -- The generator of `f ^ 2` contains the square of the derivative of `f`, which outweighs the
  -- bounded terms wherever `D` is large.
  have diagonal := single_le_sum (fun i _ => mul_self_nonneg (∂[u i] (f a) x)) (mem_univ j)
  --> diagonal : (∂[u j] (f a)) x * (∂[u j] (f a)) x ≤ ∑ x_1, (∂[u x_1] (f a)) x * (∂[u x_1] (f a)) x
  have rest := sum_nonneg (s := univ) fun i _ => mul_self_nonneg (∂[u i] D x)
  --> rest : 0 ≤ ∑ i, (∂[u i] D) x * (∂[u i] D) x
  have damping := mul_nonneg ((R a).q_pos x).le (add_nonneg (sq_nonneg (D x)) (sq_nonneg (f a x)))
  --> damping : 0 ≤ (R a).q x * (D x ^ 2 + (f a) x ^ 2)
  have square := sq_nonneg (D x + 2 * g' a x)
  --> square : 0 ≤ (D x + 2 * (g' a) x) ^ 2
  simp only [add_apply, mul_apply, ofNat_apply, _root_.sum_apply, hD] at lt damping square ⊢
  --> lt : 4 * C + 2 < ((∂[u j] (f a)) x + ((R a).drift j) x * (f a) x) * ((∂[u j] (f a)) x + ((R a).drift j) x * (f a) x) + (f a) x * (f a) x
  --> damping : 0 ≤ (R a).q x * (((∂[u j] (f a)) x + ((R a).drift j) x * (f a) x) ^ 2 + (f a) x ^ 2)
  --> square : 0 ≤ ((∂[u j] (f a)) x + ((R a).drift j) x * (f a) x + 2 * (g' a) x) ^ 2  ⊢ (long)
  linarith [le_of_abs_le (hC a x), sq_nonneg (f a x),
    sq_nonneg (∂[u j] (f a) x - (R a).drift j x * f a x)]

/-- A bounded solution has as many bounded derivatives as its source, given one fewer of the
drift. -/
theorem isTameTo_of_solves {k : ℕ} (hv : ∀ m < k, ∀ j, IsTameTo m fun a => ⇑((R a).drift j))
    (hf : IsTameTo 0 fun a => ⇑(f a)) (hg : IsTameTo k fun a => ⇑(g a))
    (h : ∀ a, (R a).Solves (f a) (g a)) : IsTameTo k fun a => ⇑(f a) := by
  induction k generalizing f g with
  --> hv : ∀ m < 0, ∀ (j : ι), IsTameTo m fun a => ⇑((R a).drift j);  hg : IsTameTo 0 fun a => ⇑(g a)
  --> ⊢ IsTameTo 0 fun a => ⇑(f a)
  | zero => exact hf
  | succ k ih =>
    --> ih : ∀ {f g : α → Obs E ℝ}, (∀ m < k, ∀ (j : ι), IsTameTo m fun a => ⇑((R a).drift j)) → (IsTameTo 0 fun a => ⇑(f a)) → (IsTameTo k fun a => ⇑(g a)) → (∀ (a : α), (R a).Solves (f a) (g a)) → IsTameTo k fun a => ⇑(f a)
    --> hv : ∀ m < k + 1, ∀ (j : ι), IsTameTo m fun a => ⇑((R a).drift j)
    --> hg : IsTameTo (k + 1) fun a => ⇑(g a)  ⊢ IsTameTo (k + 1) fun a => ⇑(f a)
    have lower (m) (hm : m < k) := hv m (by omega)
    --> lower : ∀ m < k, ∀ (j : ι), IsTameTo m fun a => ⇑((R a).drift j)
    have low := ih lower hf hg.of_succ h
    --> low : IsTameTo k fun a => ⇑(f a)
    refine hf.of_basis u (fun a => (f a).differentiable) fun j => ?_
    --> j : ι  ⊢ IsTameTo k fun a x => (fderiv ℝ (⇑(f a)) x) (u j)
    have drift := hv k k.lt_succ_self j
    --> drift : IsTameTo k fun a => ⇑((R a).drift j)
    have source : IsTameTo k fun a => ⇑(∂[u j] (g a) + (R a).drift j * g a + ∂[u j] U * f a) :=
      ((hg.2.2 (u j)).add (drift.mul hg.of_succ)).add (((∂[u j] U).isTame α k).mul low)
    have solves (a) := (h a).deriv j
    --> solves : ∀ (a : α), (R a).Solves (∂[u j] (f a) + (R a).drift j * f a) (∂[u j] (g a) + (R a).drift j * g a + ∂[u j] U * f a)
    have bounded := bounded_deriv j (hv 0 k.succ_pos j) hf hg.1
      (source.bounded.imp fun _ => And.right) h solves
    --> bounded : IsTameTo 0 fun a => ⇑(∂[u j] (f a) + (R a).drift j * f a)
    simpa [deriv_apply] using (ih lower bounded source solves).sub (drift.mul low)

/-- The drifts of the resolvents above any level are a tame family. -/
theorem isTame_drift (low : ∀ a, e ≤ (R a).level) : IsTame fun a => ⇑((R a).drift j) := fun k => by
  --> ⊢ IsTameTo k fun a => ⇑((R a).drift j)
  induction k using Nat.strong_induction_on generalizing j with | _ k ih
  --> ih : ∀ m < k, ∀ (j : ι), IsTameTo m fun a => ⇑((R a).drift j)
  exact isTameTo_of_solves ih (bounded_drift j low) (Obs.isTame _ α k) fun a => (R a).solves_drift j

/-- **Harnack's inequality.** -/
theorem harnack (low : ∀ a, e ≤ (R a).level) :
    ∃ C ≥ 0, ∀ a x z, (R a).ψ z * Real.exp (-(C * ‖x‖)) ≤ (R a).ψ (x + z) := by
  obtain ⟨K, hK, le⟩ := u.exists_opNorm_le (F := ℝ)
  --> K : ℝ;  hK : K > 0
  --> le : ∀ {u_1 : E →L[ℝ] ℝ} {M : ℝ}, 0 ≤ M → (∀ (i : ι), ‖u_1 (u i)‖ ≤ M) → ‖u_1‖ ≤ K * M
  choose C hC using show ∀ j, ∃ C, _ from (bounded_drift · low)
  --> C : ι → ℝ;  hC : ∀ (j : ι) (a : α) (x : E), ‖(fun a => ⇑((R a).drift j)) a x‖ ≤ C j
  refine ⟨K * ‖C‖, by positivity, fun a x z => ?_⟩
  --> a : α;  x z : E  ⊢ (R a).ψ z * Real.exp (-(K * ‖C‖ * ‖x‖)) ≤ (R a).ψ (x + z)
  have := convex_univ.norm_image_sub_le_of_norm_hasFDerivWithin_le (x := z) (y := x + z)
    (fun y _ => (((R a).ψ.differentiable y).hasFDerivAt.log ((R a).pos y).ne').hasFDerivWithinAt)
    (fun y _ => le (norm_nonneg C) fun i => (R a).q_eq y ▸
      (hC i a y).trans (le_of_abs_le (norm_le_pi_norm C i))) trivial trivial
  --> this : ‖Real.log ((R a).ψ (x + z)) - Real.log ((R a).ψ z)‖ ≤ K * ‖C‖ * ‖x + z - z‖
  rw [add_sub_cancel_right] at this
  --> this : ‖Real.log ((R a).ψ (x + z)) - Real.log ((R a).ψ z)‖ ≤ K * ‖C‖ * ‖x‖
  grw [neg_le_of_abs_le this, Real.exp_sub, Real.exp_log (pos ..), Real.exp_log (pos ..),
    mul_div_cancel₀ _ (pos ..).ne']
  --> ⊢ 0 ≤ (R a).ψ z
  exact nonneg ..

end Resolvent

end Jellium.Ground

end Ground.Estimates

section Ground.Hemisphere

/-! # The projection of space onto a hemisphere

The coordinates of the unit vector along `(x, 1)` have derivatives that are polynomials in those
coordinates. So they are observables, and polynomials in them are a family of kernels that is closed
under products and derivatives. The last coordinate is a softened Coulomb kernel. -/

open MeasureTheory
open scoped RealInnerProductSpace

namespace Jellium.Ground

variable {F : Type*} [NormedAddCommGroup F] [InnerProductSpace ℝ F]

theorem hasFDerivAt_inv_sqrt (x : F) : HasFDerivAt (fun x : F => (√(1 + ‖x‖ ^ 2))⁻¹)
    (-(√(1 + ‖x‖ ^ 2))⁻¹ ^ 3 • innerSL ℝ x) x := by
  refine ((hasDerivAt_inv (by positivity)).comp_hasFDerivAt x
    (((hasStrictFDerivAt_norm_sq x).hasFDerivAt.const_add 1).sqrt (by positivity))).congr_fderiv ?_
  --> ⊢ -(√(1 + ‖x‖ ^ 2) ^ 2)⁻¹ • (1 / (2 * √(1 + ‖x‖ ^ 2))) • 2 • (innerSL ℝ) x = -(√(1 + ‖x‖ ^ 2))⁻¹ ^ 3 • (innerSL ℝ) x
  module

/-- The coordinates on the hemisphere are tame. The induction needs all of them at once. -/
theorem isTameTo_hemisphere (k : ℕ) : (IsTameTo k fun (_ : Unit) (x : F) => (√(1 + ‖x‖ ^ 2))⁻¹) ∧
    ∀ z, IsTameTo k fun (_ : Unit) (x : F) => ⟪z, x⟫ * (√(1 + ‖x‖ ^ 2))⁻¹ := by
  induction k with
  | zero =>
    --> ⊢ (IsTameTo 0 fun x x_1 => (√(1 + ‖x_1‖ ^ 2))⁻¹) ∧ ∀ (z : F), IsTameTo 0 …
    simp only [IsTameTo, norm_mul, norm_inv, Real.norm_of_nonneg (Real.sqrt_nonneg _)]
    --> ⊢ (∃ C, ∀ (a : Unit) (x : F), (√(1 + ‖x‖ ^ 2))⁻¹ ≤ C) ∧ ∀ (z : F), ∃ C, ∀ (a : Unit) (x : F), ‖⟪z, x⟫‖ * (√(1 + ‖x‖ ^ 2))⁻¹ ≤ C
    refine ⟨⟨1, fun _ x => inv_le_one_of_one_le₀ (by simp)⟩, fun z => ⟨‖z‖, fun _ x => ?_⟩⟩
    --> z : F;  x✝ : Unit;  x : F  ⊢ ‖⟪z, x⟫‖ * (√(1 + ‖x‖ ^ 2))⁻¹ ≤ ‖z‖
    grw [mul_inv_le_iff₀ (by positivity), norm_inner_le_norm,
      ← Real.le_sqrt_of_sq_le (x := ‖x‖) (by simp)]
  | succ k ih =>
    --> ih : (IsTameTo k fun x x_1 => (√(1 + ‖x_1‖ ^ 2))⁻¹) ∧ ∀ (z : F), IsTameTo k fun x x_1 => ⟪z, x_1⟫ * (√(1 + ‖x_1‖ ^ 2))⁻¹
    --> ⊢ (IsTameTo (k + 1) fun x x_1 => (√(1 + ‖x_1‖ ^ 2))⁻¹) ∧ ∀ (z : F), IsTameTo (k + 1) …
    obtain ⟨c, s⟩ := ih
    --> c : IsTameTo k fun x x_1 => (√(1 + ‖x_1‖ ^ 2))⁻¹
    --> s : ∀ (z : F), IsTameTo k fun x x_1 => ⟪z, x_1⟫ * (√(1 + ‖x_1‖ ^ 2))⁻¹
    refine ⟨c.succ (fun _ => hasFDerivAt_inv_sqrt) fun y => ?_, fun z => (s z).succ
      (fun _ x => (innerSL ℝ z).hasFDerivAt.mul (hasFDerivAt_inv_sqrt x)) fun y => ?_⟩
    --> y : F  ⊢ IsTameTo k fun a x => (-(√(1 + ‖x‖ ^ 2))⁻¹ ^ 3 • (innerSL ℝ) x) y
    on_goal 1 => convert ((c.mul c).mul (s y)).neg using 3 with _ x
    on_goal 2 => convert c.mul ((IsTameTo.const k ⟪z, y⟫).sub ((s y).mul (s z))) using 3 with _ x
    --> x✝ : Unit;  x : F  ⊢ … = -((√(1 + ‖x‖ ^ 2))⁻¹ * (√(1 + ‖x‖ ^ 2))⁻¹ * (⟪y, x⟫ * (√(1 + ‖x‖ ^ 2))⁻¹))
    all_goals
      simp only [add_apply, smul_apply, innerSL_apply_apply, smul_eq_mul, real_inner_comm x]
      ring

/-- The height of the projection of `x` onto the hemisphere. -/
noncomputable def height : Obs F ℝ := ⟨_, fun k => (isTameTo_hemisphere k).1⟩

/-- The component along `z` of the projection of `x` onto the hemisphere. -/
noncomputable def bearing (z : F) : Obs F ℝ := ⟨_, fun k => (isTameTo_hemisphere k).2 z⟩

theorem height_apply (x : F) : height x = (√(1 + ‖x‖ ^ 2))⁻¹ := rfl

theorem bearing_apply (z x : F) : bearing z x = ⟪z, x⟫ * height x := rfl

theorem height_pos (x : F) : 0 < height x := by
  rw [height_apply]
  --> ⊢ 0 < (√(1 + ‖x‖ ^ 2))⁻¹
  positivity

theorem deriv_height (y : F) : ∂[y] height = -(height ^ 2 * bearing y) := by
  ext x
  --> x : F  ⊢ (∂[y] height) x = (-(height ^ 2 * bearing y)) x
  refine congr($((hasFDerivAt_inv_sqrt x).fderiv) y).trans ?_
  --> ⊢ (-(√(1 + ‖x‖ ^ 2))⁻¹ ^ 3 • (innerSL ℝ) x) y = (-(height ^ 2 * bearing y)) x
  simp only [smul_apply, innerSL_apply_apply, smul_eq_mul, neg_apply, mul_apply, pow_apply,
    bearing_apply, height_apply, real_inner_comm x]
  --> ⊢ -(√(1 + ‖x‖ ^ 2))⁻¹ ^ 3 * ⟪x, y⟫ = -((√(1 + ‖x‖ ^ 2))⁻¹ ^ 2 * (⟪x, y⟫ * (√(1 + ‖x‖ ^ 2))⁻¹))
  ring

theorem integrable_height_pow [FiniteDimensional ℝ F] [MeasurableSpace F] [BorelSpace F]
    (μ : Measure F) [μ.IsAddHaarMeasure] {p : ℕ} (hp : Module.finrank ℝ F < p) :
    Integrable (fun x => height x ^ p) μ := by
  convert integrable_rpow_neg_one_add_norm_sq (μ := μ) (Nat.cast_lt.2 hp) using 2 with x
  --> x : F  ⊢ height x ^ p = (1 + ‖x‖ ^ 2) ^ (-↑p / 2)
  rw [Real.rpow_div_two_eq_sqrt _ (by positivity)]
  --> ⊢ height x ^ p = √(1 + ‖x‖ ^ 2) ^ (-↑p)
  simp [height_apply]

end Jellium.Ground

end Ground.Hemisphere

section Ground.Existence

/-! # Every tame potential has a ground state

Raise the level of the resolvent `ψ = (U - level - Δ)⁻¹ 1` as far as it will go. The drifts have a
limit, whose local energy is at least the final level. Meanwhile `ψ` blows up somewhere, and if we
cut it off slowly around that place, we get ensembles whose energies approach that level. A limit of
their means integrates the limiting drift by parts. -/

open Filter Finset MeasureTheory Module Topology

namespace Jellium.Ground

open Obs

variable {α ι E : Type*} [NormedAddCommGroup E] [NormedSpace ℝ E]

section Weights

variable [MeasurableSpace E] [BorelSpace E] {μ : Measure E}

theorem Obs.integrable_mul (f : Obs E ℝ) {w : E → ℝ} (int : Integrable w μ) :
    Integrable (fun x => f x * w x) μ :=
  int.bdd_mul (map_continuous f).aestronglyMeasurable (.of_forall f.bounded.choose_spec.2)

variable [FiniteDimensional ℝ E] [μ.IsAddHaarMeasure]

/-- The ensemble whose density is proportional to `w`. -/
noncomputable def Ensemble.ofWeight {u : ι → E} {w : Obs E ℝ} {v : ι → Obs E ℝ}
    (int : Integrable w μ) (pos : ∀ x, 0 < w x) (deriv : ∀ i, ∂[u i] w = 2 * v i * w) :
    Ensemble u where
  mean.toFun f := (∫ x, f x * w x ∂μ) / ∫ x, w x ∂μ
  mean.map_add' f g := by
    --> ⊢ (∫ (x : E), (f + g) x * w x ∂μ) / ∫ (x : E), w x ∂μ = (∫ (x : E), f x * w x ∂μ) / ∫ (x : E), w x ∂μ + (∫ (x : E), g x * w x ∂μ) / ∫ (x : E), w x ∂μ
    simp [add_mul, add_div, integral_add (f.integrable_mul int) (g.integrable_mul int)]
  mean.map_smul' c f := by simp [mul_assoc, integral_const_mul, mul_div_assoc]
  drift := v
  mean_le {f c} h := (div_le_iff₀ (integral_pos_of_integrable_nonneg_nonzero (map_continuous w) int
    (fun x => (pos x).le) (pos 0).ne')).2 <| (integral_mono (f.integrable_mul int) (int.const_mul c)
      fun x => mul_le_mul_of_nonneg_right (h x) (pos x).le).trans_eq (integral_const_mul ..)
  parts i f := by
    --> ⊢ { toFun := fun f => (∫ (x : E), f x * w x ∂μ) / ∫ (x : E), w x ∂μ, map_add' := ⋯, map_smul' := ⋯ } (∂[u i] f + 2 * v i * f) = 0
    have eq (x) : f x * fderiv ℝ w x (u i) = (2 * v i * f) x * w x := by
      rw [← deriv_apply, deriv, ← mul_apply, ← mul_apply, ← mul_assoc, mul_comm f]
    have parts := integral_mul_fderiv_eq_neg_fderiv_mul_of_integrable (f := f) (g := w) (v := u i)
      ((∂[u i] f).integrable_mul int) (by simpa only [eq] using integrable_mul _ int)
      (f.integrable_mul int) (fun x _ => f.differentiable x) fun x _ => w.differentiable x
    --> parts : ∫ (x : E), f x * (fderiv ℝ (⇑w) x) (u i) ∂μ = -∫ (x : E), (fderiv ℝ (⇑f) x) (u i) * w x ∂μ
    refine div_eq_zero_iff.2 (.inl ?_)
    --> ⊢ ∫ (x : E), (∂[u i] f + 2 * v i * f) x * w x ∂μ = 0
    simp only [eq, add_apply, add_mul] at parts ⊢
    --> parts : ∫ (x : E), (2 * v i * f) x * w x ∂μ = -∫ (x : E), (fderiv ℝ (⇑f) x) (u i) * w x ∂μ
    --> ⊢ ∫ (x : E), (∂[u i] f) x * w x + (2 * v i * f) x * w x ∂μ = 0
    rw [integral_add (integrable_mul _ int) (integrable_mul _ int), parts]
    --> ⊢ ∫ (a : E), (∂[u i] f) a * w a ∂μ + -∫ (x : E), (fderiv ℝ (⇑f) x) (u i) * w x ∂μ = 0
    exact add_neg_cancel _

variable (μ) in
/-- There are integrable weights that vary as slowly as we like. -/
theorem exists_slow_weight [Fintype ι] (u : ι → E) {δ : ℝ} (hδ : 0 < δ) :
    ∃ (η : Obs E ℝ) (g : ι → Obs E ℝ), Integrable η μ ∧ (∀ x, 0 < η x) ∧
      (∀ i, ∂[u i] η = 2 * g i * η) ∧ ∀ x, ∑ i, g i x ^ 2 ≤ δ := by
  -- We stretch a high power of the `height`, whose logarithm has a bounded gradient.
  let T := toEuclidean (E := E)
  let g (i : ι) := (-(finrank ℝ E + 1) / 2 : ℝ) • (height * bearing (T (u i)))
  obtain ⟨C, pos, hC⟩ := (∑ i, g i ^ 2).exists_le
  --> C : ℝ;  pos : C > 0;  hC : ∀ (x : EuclideanSpace ℝ (Fin (finrank ℝ E))), (∑ i, g i ^ 2) x ≤ C
  let L := √(δ / C) • T.toContinuousLinearMap
  refine ⟨pull L 0 height ^ (finrank ℝ E + 1), fun i => √(δ / C) • pull L 0 (g i), ?_,
    fun x => pow_pos (height_pos _) _, fun i => Obs.ext fun x => ?_, fun x => ?_⟩
  --> ⊢ Integrable (⇑((pull L 0) height ^ (finrank ℝ E + 1))) μ
  · refine (((integrable_height_pow (μ.map T) (p := finrank ℝ E + 1) (by simp)).comp_smul
      (R := √(δ / C)) (by positivity)).comp_measurable T.continuous.measurable).congr ?_
    --> ⊢ (fun x => height (√(δ / C) • x) ^ (finrank ℝ E + 1)) ∘ ⇑T =ᵐ[μ] ⇑((pull L 0) height ^ (finrank ℝ E + 1))
    exact .of_forall (by simp [L])
  --> i : ι;  x : E
  --> ⊢ (∂[u i] ((pull L 0) height ^ (finrank ℝ E + 1))) x = (2 * (fun i => √(δ / C) • (pull L 0) (g i)) i * (pull L 0) height ^ (finrank ℝ E + 1)) x
  · rw [Derivation.leibniz_pow, ← Nat.cast_smul_eq_nsmul ℝ]
    --> ⊢ (↑(finrank ℝ E + 1) • (pull L 0) height ^ (finrank ℝ E + 1 - 1) • ∂[u i] ((pull L 0) height)) x = …
    simp [deriv_height, bearing_apply, g, L, inner_smul_left]
    --> ⊢ -((↑(finrank ℝ E) + 1) * (height (√(δ / C) • T x) ^ finrank ℝ E * (height (√(δ / C) • T x) ^ 2 * (√(δ / C) * inner ℝ (T (u i)) (√(δ / C) • T x) * height (√(δ / C) • T x))))) = √(δ / C) * ((-1 + -↑(finrank ℝ E)) / 2 * (2 * (height (√(δ / C) • T x) * (inner ℝ (T (u i)) (√(δ / C) • T x) * height (√(δ / C) • T x))) * height (√(δ / C) • T x) ^ (finrank ℝ E + 1)))
    ring
  --> x : E  ⊢ ∑ i, ((fun i => √(δ / C) • (pull L 0) (g i)) i) x ^ 2 ≤ δ
  · have := mul_le_mul_of_nonneg_left (hC (L x)) (div_pos hδ pos).le
    --> this : δ / C * (∑ i, g i ^ 2) (L x) ≤ δ / C * C
    simpa [mul_pow, mul_sum, Real.sq_sqrt (div_pos hδ pos).le, pos.ne'] using this

end Weights

variable [Fintype ι]

/-- A gradient whose floor is approached by ensembles is the drift of a ground state. -/
theorem GroundState.nonempty_of_floor {u : ι → E} {W : Obs E ℝ} {v : ι → Obs E ℝ} {e : ℝ}
    (curl : IsCurlFree u v) (floor : ∀ x, e ≤ W x - bohm u v x / 2)
    (near : ∀ δ > 0, ∃ S : Ensemble u, S.energy W ≤ e + δ) : Nonempty (GroundState u W) := by
  obtain ⟨δ, -, pos, small⟩ := exists_seq_strictAnti_tendsto (0 : ℝ)
  --> δ : ℕ → ℝ;  pos : ∀ (n : ℕ), 0 < δ n;  small : Tendsto δ atTop (𝓝 0)
  choose S hS using fun n => near _ (pos n)
  --> S : ℕ → Ensemble u;  hS : ∀ (n : ℕ), (S n).energy W ≤ e + δ n
  obtain ⟨l, late⟩ := Ultrafilter.exists_le (atTop : Filter ℕ)
  --> l : Ultrafilter ℕ;  late : ↑l ≤ atTop
  have small := small.mono_left late
  -- The mean will be a limit of those of the ensembles `S n`.
  --> small : Tendsto δ (↑l) (𝓝 0)
  have limit (f : Obs E ℝ) : ∃ m, Tendsto (fun n => (S n).mean f) l (𝓝 m) :=
    let ⟨C, _, hC⟩ := f.bounded
    exists_tendsto_of_bounded _ (C := C) fun n => by
      --> f : Obs E ℝ;  C : ℝ;  left✝ : C > 0;  hC : ∀ (x : E), ‖f x‖ ≤ C;  n : ℕ  ⊢ ‖(S n).mean f‖ ≤ C
      simpa using (S n).abs_mean_le (f := f) (g := C • 1) (by simpa using hC)
  choose m lim using limit
  -- Their energies are near the floor, so their drifts are near `v` in the mean square.
  --> m : Obs E ℝ → ℝ;  lim : ∀ (f : Obs E ℝ), Tendsto (fun n => (S n).mean f) (↑l) (𝓝 (m f))
  have close (n i) : (S n).mean (((S n).drift i - v i) ^ 2) ≤ 2 * δ n := by
    have le := (S n).le_mean (c := e) (f := W - (2⁻¹ : ℝ) • bohm u v) (by simpa [inv_mul_eq_div])
    --> le : e ≤ (S n).mean (W - 2⁻¹ • bohm u v)
    rw [map_sub, map_smul, Ensemble.mean_bohm, map_sum, smul_eq_mul] at le
    --> le : e ≤ (S n).mean W - 2⁻¹ * (∑ x, (S n).mean (((S n).drift x - v x) ^ 2) - 2 * (S n).kinetic)
    linarith [show (S n).kinetic + _ ≤ _ from hS n, single_le_sum (fun i _ =>
      (S n).le_mean (f := ((S n).drift i - v i) ^ 2) fun _ => sq_nonneg _) (mem_univ i)]
  -- By Cauchy and Schwarz's inequality, `v` then integrates the limit by parts.
  have parts (i f) : m (∂[u i] f + 2 * v i * f) = 0 := by
    suffices ∀ t, 0 ≤ m (f ^ 2) * (t * t) + m (∂[u i] f + 2 * v i * f) * t + 2 * 0 by
      --> this : ∀ (t : ℝ), 0 ≤ m (f ^ 2) * (t * t) + m (∂[u i] f + 2 * v i * f) * t + 2 * 0
      simpa [discrim] using discrim_le_zero this
    refine fun t => ge_of_tendsto' ((((lim _).mul_const _).add ((lim _).mul_const t)).add
      (small.const_mul 2)) fun n => ?_
    --> t : ℝ;  n : ℕ  ⊢ 0 ≤ (S n).mean (f ^ 2) * (t * t) + (S n).mean (∂[u i] f + 2 * v i * f) * t + 2 * δ n
    have square := (S n).mean_mono (f := t • (∂[u i] f + 2 * (S n).drift i * f))
      (g := t ^ 2 • f ^ 2 + t • (∂[u i] f + 2 * v i * f) + ((S n).drift i - v i) ^ 2) fun x => by
        --> x : E
        --> ⊢ (t • (∂[u i] f + 2 * (S n).drift i * f)) x ≤ (t ^ 2 • f ^ 2 + t • (∂[u i] f + 2 * v i * f) + ((S n).drift i - v i) ^ 2) x
        simp only [add_apply, sub_apply, mul_apply, smul_apply, pow_apply, ofNat_apply, smul_eq_mul]
        --> ⊢ t * ((∂[u i] f) x + 2 * ((S n).drift i) x * f x) ≤ t ^ 2 * f x ^ 2 + t * ((∂[u i] f) x + 2 * (v i) x * f x) + (((S n).drift i) x - (v i) x) ^ 2
        linarith [sq_nonneg (t * f x + v i x - (S n).drift i x)]
    --> square : (S n).mean (t • (∂[u i] f + 2 * (S n).drift i * f)) ≤ (S n).mean (t ^ 2 • f ^ 2 + t • (∂[u i] f + 2 * v i * f) + ((S n).drift i - v i) ^ 2)
    rw [map_smul, Ensemble.parts, map_add, map_add] at square
    --> square : t • 0 ≤ (S n).mean (t ^ 2 • f ^ 2) + (S n).mean (t • (∂[u i] f + 2 * v i * f)) + (S n).mean (((S n).drift i - v i) ^ 2)
    simp only [map_smul, smul_eq_mul] at square
    --> square : t * 0 ≤ t ^ 2 * (S n).mean (f ^ 2) + t * (S n).mean (∂[u i] f + 2 * v i * f) + …
    linarith [close n i]
  let G : Ensemble u := ⟨linearMapOfTendsto m (fun n => (S n).mean) (tendsto_pi_nhds.2 lim), v,
    fun h => le_of_tendsto' (lim _) fun n => (S n).mean_le h, parts⟩
  have le : G.mean W - G.mean (bohm u G.drift) / 2 ≤ e + 0 :=
    le_of_tendsto_of_tendsto' ((lim W).sub ((lim _).div_const 2)) (small.const_add e) fun n =>
      ((S n).local_le_energy W v).trans (hS n)
  exact ⟨G, curl, fun x => le_trans
    (by simpa [G.mean_bohm, Ensemble.energy, neg_div, add_comm] using le) (floor x)⟩

variable [FiniteDimensional ℝ E]

namespace Resolvent

variable {u : Basis ι ℝ E} {U : Obs E ℝ} {e : ℝ}

/-- There is a resolvent at every level that has a supersolution. -/
theorem exists_level_eq (w : Obs E ℝ) (hw : ∀ x, 0 ≤ w x)
    (super : ∀ x, laplace u w x + 2 ≤ (U x - e) * w x) : ∃ R : Resolvent u U, R.level = e := by
  obtain ⟨ψ, pos, eq⟩ := exists_laplace_eq u (U := U - e • 1) hw (by simpa)
  --> ψ : Obs E ℝ;  pos : ∀ (x : E), 0 ≤ ψ x;  eq : laplace (⇑u) ψ = (U - e • 1) * ψ - 1
  obtain ⟨q, hq⟩ := (isUnit_of_laplace_eq u pos eq).exists_left_inv
  --> q : Obs E ℝ;  hq : q * ψ = 1
  exact ⟨⟨e, ψ, q, hq, pos, eq⟩, rfl⟩

instance : Nonempty (Resolvent u U) := by
  obtain ⟨C, -, hC⟩ := U.bounded
  --> C : ℝ;  hC : ∀ (x : E), ‖U x‖ ≤ C
  refine (exists_level_eq (e := -C - 2) 1 (by simp) fun x => ?_).nonempty
  --> x : E  ⊢ (laplace (⇑u) 1) x + 2 ≤ (U x - (-C - 2)) * 1 x
  simpa [laplace] using show 2 ≤ U x - (-C - 2) by linarith [neg_le_of_abs_le (hC x)]

/-- A bounded solution leaves room to raise the level. -/
theorem exists_higher (R : Resolvent u U) {M : ℝ} (pos : 0 < M) (le : ∀ x, R.ψ x ≤ M) :
    ∃ R' : Resolvent u U, R'.level = R.level + M⁻¹ / 2 := by
  refine exists_level_eq ((4 : ℝ) • R.ψ) (by simpa using R.nonneg) fun x => ?_
  --> x : E  ⊢ (laplace (⇑u) (4 • R.ψ)) x + 2 ≤ (U x - (R.level + M⁻¹ / 2)) * (4 • R.ψ) x
  rw [show laplace u ((4 : ℝ) • R.ψ) = (4 : ℝ) • laplace u R.ψ by simp [laplace, smul_sum], R.eq]
  --> ⊢ (4 • ((U - R.level • 1) * R.ψ - 1)) x + 2 ≤ (U x - (R.level + M⁻¹ / 2)) * (4 • R.ψ) x
  simp only [sub_apply, mul_apply, smul_apply, one_apply, smul_eq_mul]
  --> ⊢ 4 * ((U x - R.level * 1) * R.ψ x - 1) + 2 ≤ (U x - (R.level + M⁻¹ / 2)) * (4 * R.ψ x)
  linarith [(inv_mul_le_one₀ pos).2 (le x)]

omit [FiniteDimensional ℝ E] in
/-- The level is below twice the local energy in the potential `U / 2`. -/
theorem level_le (R : Resolvent u U) (x : E) : R.level ≤ U x - bohm u R.drift x := by
  simp [bohm_drift, sub_sub, (R.q_pos x).le]

/-- A solution that is large somewhere gives an ensemble whose energy is nearly its level. -/
theorem exists_ensemble {R : α → Resolvent u U} (low : ∀ a, e ≤ (R a).level)
    (large : ∀ M > 0, ∃ a z, M < (R a).ψ z) {δ : ℝ} (hδ : 0 < δ) :
    ∃ a, ∃ S : Ensemble u, 2 * S.kinetic + S.mean U ≤ (R a).level + 2 * δ := by
  borelize E
  --> this✝¹ : MeasurableSpace E;  this✝ : BorelSpace E
  let μ : Measure E := .addHaar
  obtain ⟨η, g, int, pos, deriv, slow⟩ := exists_slow_weight μ u hδ
  --> η : Obs E ℝ;  g : ι → Obs E ℝ;  int : Integrable (⇑η) μ;  pos : ∀ (x : E), 0 < η x
  --> deriv : ∀ (i : ι), ∂[u i] η = 2 * g i * η;  slow : ∀ (x : E), ∑ i, (g i) x ^ 2 ≤ δ
  obtain ⟨C, hC, harnack⟩ := harnack low
  --> C : ℝ;  hC : C ≥ 0
  --> harnack : ∀ (a : α) (x z : E), (R a).ψ z * Real.exp (-(C * ‖x‖)) ≤ (R a).ψ (x + z)
  have peak : 0 < ∫ x, Real.exp (-(C * ‖x‖)) ^ 2 * η x ∂μ :=
    integral_pos_of_integrable_nonneg_nonzero (x := 0) (by fun_prop)
      (int.bdd_mul (c := 1) (by fun_prop) (.of_forall (by simp [mul_nonneg hC])))
      (fun x => mul_nonneg (sq_nonneg _) (pos x).le) (by simp [(pos 0).ne'])
  obtain ⟨M, hM, enough⟩ := ((eventually_gt_atTop 0).and ((((tendsto_pow_atTop
    two_ne_zero).atTop_mul_const peak).const_mul_atTop (pow_pos hδ 2)).eventually_ge_atTop
    (∫ x, η x ∂μ))).exists
  --> M : ℝ;  hM : 0 < M
  --> enough : ∫ (x : E), η x ∂μ ≤ δ ^ 2 * (M ^ 2 * ∫ (x : E), Real.exp (-(C * ‖x‖)) ^ 2 * η x ∂μ)
  obtain ⟨a, z, hz⟩ := large M hM
  -- The ensemble has the density `ψ ^ 2`, times a slow weight around a point where `ψ` is large.
  --> a : α;  z : E;  hz : M < (R a).ψ z
  let w := (R a).ψ ^ 2 * shift (-z) η
  have hw : Integrable w μ := ((R a).ψ ^ 2).integrable_mul (int.comp_add_right (-z))
  have w_pos (x) : 0 < w x := mul_pos (pow_pos ((R a).pos x) 2) (pos _)
  let S : Ensemble u := .ofWeight (v := fun i => (R a).drift i + shift (-z) (g i)) hw w_pos
    fun i => by
      --> i : ι  ⊢ ∂[u i] w = 2 * ((R a).drift i + (shift (-z)) (g i)) * w
      simp only [w, sq, Derivation.leibniz, deriv_pull, ContinuousLinearMap.id_apply, deriv,
        map_mul, map_ofNat, smul_eq_mul, drift]
      --> ⊢ (R a).ψ * (R a).ψ * (2 * (pull (ContinuousLinearMap.id ℝ E) (-z)) (g i) * (pull (ContinuousLinearMap.id ℝ E) (-z)) η) + (shift (-z)) η * ((R a).ψ * ∂[u i] (R a).ψ + (R a).ψ * ∂[u i] (R a).ψ) = 2 * ((R a).q * ∂[u i] (R a).ψ + (shift (-z)) (g i)) * ((R a).ψ * (R a).ψ * (shift (-z)) η)
      linear_combination -2 * (R a).ψ * ∂[u i] (R a).ψ * shift (-z) η * (R a).q_mul
  -- By Harnack's inequality that density has a large integral, so `1 / ψ` is small in the mean.
  have heavy : M ^ 2 * ∫ x, Real.exp (-(C * ‖x‖)) ^ 2 * η x ∂μ ≤ ∫ x, w x ∂μ := by
    rw [← integral_const_mul, ← integral_add_right_eq_self w z]
    --> ⊢ ∫ (a : E), M ^ 2 * (Real.exp (-(C * ‖a‖)) ^ 2 * η a) ∂μ ≤ ∫ (x : E), w (x + z) ∂μ
    refine integral_mono ((Integrable.of_integral_ne_zero peak.ne').const_mul _)
      (hw.comp_add_right z) fun x => ?_
    --> x : E  ⊢ M ^ 2 * (Real.exp (-(C * ‖x‖)) ^ 2 * η x) ≤ w (x + z)
    have := pos x
    --> this : 0 < η x
    have := (R a).pos z
    --> this : 0 < (R a).ψ z
    change _ ≤ (R a).ψ (x + z) ^ 2 * η (x + z + -z)
    --> ⊢ M ^ 2 * (Real.exp (-(C * ‖x‖)) ^ 2 * η x) ≤ (R a).ψ (x + z) ^ 2 * η (x + z + -z)
    grw [add_neg_cancel_right, ← harnack, ← hz, mul_pow, mul_assoc]
  have light : S.mean ((R a).q ^ 2) ≤ δ ^ 2 := by
    refine div_le_of_le_mul₀ (integral_nonneg fun x => (w_pos x).le) (sq_nonneg δ) ?_
    --> ⊢ ∫ (x : E), ((R a).q ^ 2) x * w x ∂μ ≤ δ ^ 2 * ∫ (x : E), w x ∂μ
    grw [← heavy, ← enough, ← integral_add_right_eq_self η (-z)]
    --> ⊢ ∫ (x : E), ((R a).q ^ 2) x * w x ∂μ ≤ ∫ (x : E), η (x + -z) ∂μ
    simp [w, q_eq, ((R a).pos _).ne']
  -- The source and the weight each add at most `δ` to the level.
  have source := S.mean_le (f := (2 * δ) • (R a).q - (R a).q ^ 2) (c := δ ^ 2) fun x =>
    sub_le_iff_le_add.2 (two_mul_le_add_sq δ ((R a).q x))
  --> source : S.mean ((2 * δ) • (R a).q - (R a).q ^ 2) ≤ δ ^ 2
  have cutoff := S.mean_le (f := ∑ i, (S.drift i - (R a).drift i) ^ 2) (c := δ) fun x => by
    --> x : E  ⊢ (∑ i, (S.drift i - (R a).drift i) ^ 2) x ≤ δ
    simpa [S, Ensemble.ofWeight] using slow (x + -z)
  --> cutoff : S.mean (∑ i, (S.drift i - (R a).drift i) ^ 2) ≤ δ
  have eq := S.mean_bohm (R a).drift
  --> eq : S.mean (bohm (⇑u) (R a).drift) = S.mean (∑ i, (S.drift i - (R a).drift i) ^ 2) - 2 * S.kinetic
  simp only [bohm_drift, map_sub, map_smul, S.mean_one, smul_eq_mul] at eq source
  --> eq : S.mean U - (R a).level * 1 - S.mean (R a).q = S.mean (∑ i, (S.drift i - (R a).drift i) ^ 2) - 2 * S.kinetic
  --> source : 2 * δ * S.mean (R a).q - S.mean ((R a).q ^ 2) ≤ δ ^ 2
  have : S.mean (R a).q ≤ δ := le_of_mul_le_mul_left (by linarith) hδ
  exact ⟨a, S, by linarith⟩

/-- The energy of any one ensemble bounds all the levels. -/
theorem bddAbove_level : BddAbove (Set.range (level (u := u) (U := U))) := by
  borelize E
  --> this✝¹ : MeasurableSpace E;  this✝ : BorelSpace E
  obtain ⟨η, g, int, pos, deriv, -⟩ := exists_slow_weight .addHaar u one_pos
  --> η : Obs E ℝ;  g : ι → Obs E ℝ;  int : Integrable (⇑η) Measure.addHaar;  pos : ∀ (x : E), 0 < η x
  --> deriv : ∀ (i : ι), ∂[u i] η = 2 * g i * η
  refine ⟨(Ensemble.ofWeight int pos deriv).energy ((2⁻¹ : ℝ) • U) * 2, ?_⟩
  --> ⊢ (Ensemble.ofWeight int pos deriv).energy (2⁻¹ • U) * 2 ∈ upperBounds (Set.range level)
  rintro _ ⟨R, rfl⟩
  --> R : Resolvent u U  ⊢ R.level ≤ (Ensemble.ofWeight int pos deriv).energy (2⁻¹ • U) * 2
  refine (div_le_iff₀ two_pos).1 (Ensemble.le_energy _ ⟨R.drift, fun x => ?_⟩)
  --> x : E  ⊢ R.level / 2 ≤ (2⁻¹ • U) x - (bohm (⇑u) R.drift) x / 2
  rw [smul_apply, smul_eq_mul]
  --> ⊢ R.level / 2 ≤ 2⁻¹ * U x - (bohm (⇑u) R.drift) x / 2
  linarith [R.level_le x]

end Resolvent

/-- **Every tame potential has a ground state.** -/
instance GroundState.nonempty (u : Basis ι ℝ E) (W : Obs E ℝ) : Nonempty (GroundState u W) := by
  -- Take resolvents whose levels rise to their supremum `e`, and a limit `v` of their drifts.
  have bdd := Resolvent.bddAbove_level (u := u) (U := 2 * W)
  --> bdd : BddAbove (Set.range Resolvent.level)
  obtain ⟨s, mono, lim, mem⟩ := exists_seq_tendsto_sSup (Set.range_nonempty _) bdd
  --> s : ℕ → ℝ;  mono : Monotone s;  lim : Tendsto s atTop (𝓝 (sSup (Set.range Resolvent.level)))
  --> mem : ∀ (n : ℕ), s n ∈ Set.range Resolvent.level
  choose R hR using mem
  --> R : ℕ → Resolvent u (2 * W);  hR : ∀ (n : ℕ), (R n).level = s n
  obtain rfl := funext hR
  --> mono : Monotone fun x => (R x).level
  --> lim : Tendsto (fun x => (R x).level) atTop (𝓝 (sSup (Set.range Resolvent.level)))
  --> hR : ∀ (n : ℕ), (R n).level = (fun x => (R x).level) n
  set e := sSup (Set.range (Resolvent.level (u := u) (U := 2 * W)))
  have top (R : Resolvent u (2 * W)) : R.level ≤ e := le_ciSup bdd R
  have low (n) : (R 0).level ≤ (R n).level := mono n.zero_le
  choose v hv using fun j => exists_converges (.of atTop) (Resolvent.isTame_drift j low)
  --> v : ι → Obs E ℝ;  hv : ∀ (j : ι), Converges (Ultrafilter.of atTop) (fun a => (R a).drift j) (v j)
  refine nonempty_of_floor (v := v) (e := e / 2) (fun i j => Obs.ext fun x => ?_) (fun x => ?_)
    fun δ hδ => ?_
  --> i j : ι;  x : E  ⊢ (∂[u i] (v j)) x = (∂[u j] (v i)) x
  · exact tendsto_nhds_unique (((hv j).deriv _).tendsto x)
      (by simpa only [Resolvent.curl _ j] using ((hv i).deriv (u j)).tendsto x)
  --> x : E  ⊢ e / 2 ≤ W x - (bohm (⇑u) v) x / 2
  · have := le_of_tendsto_of_tendsto' (lim.mono_left (Ultrafilter.of_le _))
      ((tendsto_finsetSum univ fun i _ => (((hv i).deriv (u i)).tendsto x).add
        (((hv i).tendsto x).pow 2)).const_sub (2 * W x))
      fun n => by simpa [bohm_apply] using (R n).level_le x
    --> this : e ≤ 2 * W x - ∑ c, ((∂[u c] (v c)) x + (v c) x ^ 2)
    rw [bohm_apply]
    --> ⊢ e / 2 ≤ W x - (∑ i, ((∂[u i] (v i)) x + (v i) x ^ 2)) / 2
    linarith
  -- They blow up, since otherwise we could raise the level beyond `e`.
  --> δ : ℝ;  hδ : δ > 0  ⊢ ∃ S, S.energy W ≤ e / 2 + δ
  · have large (M) (hM : 0 < M) : ∃ n z, M < (R n).ψ z := by
      obtain ⟨n, hn⟩ := (lim.eventually_const_lt (u := e - M⁻¹ / 2) (by simpa)).exists
      --> n : ℕ;  hn : e - M⁻¹ / 2 < (R n).level
      by_contra! le
      --> le : ∀ (n : ℕ) (z : E), (R n).ψ z ≤ M  ⊢ False
      obtain ⟨R', higher⟩ := (R n).exists_higher hM (le n)
      --> R' : Resolvent u (2 * W);  higher : R'.level = (R n).level + M⁻¹ / 2
      linarith [top R']
    obtain ⟨n, S, hS⟩ := Resolvent.exists_ensemble low large hδ
    --> n : ℕ;  S : Ensemble ⇑u;  hS : 2 * S.kinetic + S.mean (2 * W) ≤ (R n).level + 2 * δ
    rw [S.mean_two_mul] at hS
    --> hS : 2 * S.kinetic + 2 * S.mean W ≤ (R n).level + 2 * δ
    exact ⟨S, by rw [Ensemble.energy]; /-> ⊢ S.kinetic + S.mean W ≤ e / 2 + δ -/ linarith [top (R n)]⟩

end Jellium.Ground

end Ground.Existence

section Ground.Particles

/-! # Many particles

From now on, the configurations are those of `N` particles in `d` dimensions. By Barta's inequality,
a floor bounds the energy of their wave functions, as `Problem.lean` defines it. -/

open Finset MeasureTheory

namespace Jellium.Ground

open Obs

variable {d N : ℕ} {𝕜 : Type*} [RCLike 𝕜]

/-- The displacements of each particle along each axis. -/
noncomputable def axes (d N : ℕ) : Module.Basis (Fin N × Fin d) ℝ (Config d N) :=
  (Pi.basis fun _ => (EuclideanSpace.basisFun _ ℝ).toBasis).reindex (.sigmaEquivProd _ _)

@[simp] theorem axes_apply (i : Fin N) (k : Fin d) : axes d N (i, k) = axisMove i k := by
  simp [axes]

/-- A floor bounds the energy of every wave function, whatever its symmetry. -/
theorem HasFloor.le_meanEnergy {U V ψ : Config d N → ℝ} {a b : ℝ} (h : HasFloor (axes d N) U a)
    (hd : 2 ≤ d) (hV : LocallyIntegrable V) (le : ∀ᵐ x, U x - a ≤ V x - b)
    (hψ : ContDiff ℝ (⊤ : ℕ∞) ψ) (hc : HasCompactSupport ψ) (norm : ∫ x, ψ x ^ 2 = 1) :
    b ≤ meanEnergy V ψ := by
  obtain ⟨v, h⟩ := h
  --> v : Fin N × Fin d → Obs (Config d N) ℝ
  --> h : ∀ (x : Config d N), a ≤ U x - (bohm (⇑(axes d N)) v) x / 2
  let F (x : Config d N) : Config d N := fun i => .toLp 2 fun k => (-v (i, k)) x
  refine barta_of_locallyLipschitzOn (F := F) hd hV (fun R => ?_)
    (fun i k => ((-v (i, k)).contDiff 1).locallyLipschitz.locallyLipschitzOn)
    (le.mono fun x le => ?_) hψ hc norm
  --> R : ℝ  ⊢ ∃ C, ∀ (x : Config d N), Function.Injective x → ‖x‖ ≤ R → ∀ (i : Fin N), ‖F x i‖ ≤ C
  · obtain ⟨C, hC⟩ := (isCompact_closedBall 0 R).exists_bound_of_continuousOn (f := F) (by fun_prop)
    --> C : ℝ;  hC : ∀ x ∈ Metric.closedBall 0 R, ‖F x‖ ≤ C
    exact ⟨C, fun x _ hx i => (norm_le_pi_norm _ i).trans (hC x (by simpa))⟩
  --> x : Config d N;  le : U x - a ≤ V x - b
  --> ⊢ b ≤ V x + (∑ i, ∑ k, lineDeriv ℝ (fun x => (F x i).ofLp k) x (axisMove i k)) / 2 - (∑ i, ‖F x i‖ ^ 2) / 2
  have deriv (i k) : lineDeriv ℝ (F · i k) x (axisMove i k) = ∂[axisMove i k] (-v (i, k)) x :=
    ((-v (i, k)).differentiable x).lineDeriv_eq_fderiv
  have floor := h x
  --> floor : a ≤ U x - (bohm (⇑(axes d N)) v) x / 2
  simp only [deriv, bohm_apply, Fintype.sum_prod_type, axes_apply, sum_add_distrib] at floor ⊢
  --> floor : a ≤ U x - (∑ x_1, ∑ x_2, (∂[axisMove x_1 x_2] (v (x_1, x_2))) x + ∑ x_1, ∑ y, (v (x_1, y)) x ^ 2) / 2
  --> ⊢ b ≤ V x + (∑ x_1, ∑ x_2, (∂[axisMove x_1 x_2] (-v (x_1, x_2))) x) / 2 - (∑ i, ‖F x i‖ ^ 2) / 2
  simp only [EuclideanSpace.real_norm_sq_eq, F, map_neg, neg_apply, neg_sq, sum_neg_distrib]
  --> ⊢ b ≤ V x + (-∑ x_1, ∑ x_2, (∂[axisMove x_1 x_2] (v (x_1, x_2))) x) / 2 - (∑ x_1, ∑ x_2, (v (x_1, x_2)) x ^ 2) / 2
  linarith

/-- The displacement of particle `i` alone. -/
noncomputable abbrev move (i : Fin N) : Point d →L[ℝ] Config d N := .single ℝ (fun _ => Point d) i

variable (i j : Fin N) (κ : Obs (Point d) 𝕜) (x : Config d N)

/-- A kernel between particles `i` and `j`. -/
noncomputable def between : Obs (Point d) 𝕜 →ₐ[𝕜] Obs (Config d N) 𝕜 :=
  pull ((.proj i : Config d N →L[ℝ] Point d) - .proj j) 0

@[simp] theorem between_apply : between i j κ x = κ (x i - x j) := by simp [between]

end Jellium.Ground

end Ground.Particles

/-! # Part 4. Certificates, and the theorem

`Ground.Certificate` turns those identities into a method. To apply it to the electron gas, we
soften `1 / r`, and allow for the edge of the sample. The result is `Ground.Theorem`, which is the
heart of the lower bound. The two sections after it are a worked example.
-/

section Ground.Certificate

/-! # Certificates

This is the whole method, for any potential `W`. We don't know the drift `v` of the ground state, so
we treat it as a variable. A *rule* is an expression in `v` whose mean would be at most zero if that
were the true drift. A *certificate* adds rules to the energy `|v|² / 2 + W`, so that the sum is at
least a constant, for every `v` and at every configuration. That constant is then a lower bound.

So a certificate is only an inequality between functions. Whoever proves one need know nothing about
states or means. -/

open Finset MeasureTheory

namespace Jellium.Ground

open Obs

variable {α ι E : Type*} [NormedAddCommGroup E] [NormedSpace ℝ E] [FiniteDimensional ℝ E]
  [MeasurableSpace E] [BorelSpace E] [Fintype ι]

/-- The three things that we know about a ground state, and their positive combinations. The
multipliers `P` and `F` are any observables, so they may contain `v` and its derivatives. -/
inductive IsRule (u : ι → E) (W : Obs E ℝ) (v : ι → Obs E ℝ) : Obs E ℝ → Prop
  /-- Integration by parts, which is the paper's rule 1. -/
  | parts (i : ι) (P : Obs E ℝ) : IsRule u W v (∂[u i] P + 2 * v i * P)
  /-- Riccati's equation, which is its rule 2. -/
  | riccati (i : ι) (P : Obs E ℝ) : IsRule u W v (P * (generator u v (v i) - 2 * ∂[u i] W))
  /-- A random jump with the law `p`, which gives its rule 5. Here `smear` averages `W` over it. -/
  | jump (p : Measure E) [IsProbabilityMeasure p] (F : Obs E ℝ) :
    IsRule u W v (2 * (F ^ 2 * (W - smear p (.id ℝ E) W)) - ∑ i, ∂[u i] F ^ 2)
  | add {R R' : Obs E ℝ} : IsRule u W v R → IsRule u W v R' → IsRule u W v (R + R')
  | smul {R : Obs E ℝ} {c : ℝ} : IsRule u W v R → 0 ≤ c → IsRule u W v (c • R)

variable {u : ι → E} {W R : Obs E ℝ} {v : ι → Obs E ℝ} {c e : ℝ} {f g : E → ℝ}

/-- In a ground state, the mean of a rule is at most zero. -/
theorem IsRule.mean_nonpos {G : GroundState u W} (h : IsRule u W G.drift R) : G.mean R ≤ 0 := by
  induction h with
  --> i : ι;  P : Obs E ℝ  ⊢ G.mean (∂[u i] P + 2 * G.drift i * P) ≤ 0
  | parts i P => exact (G.parts i P).le
  --> i : ι;  P : Obs E ℝ  ⊢ G.mean (P * (generator u G.drift (G.drift i) - 2 * ∂[u i] W)) ≤ 0
  | riccati i P => exact (G.riccati P i).le
  | jump p F =>
    --> p : Measure E;  F : Obs E ℝ
    --> ⊢ G.mean (2 * (F ^ 2 * (W - (smear p (ContinuousLinearMap.id ℝ E)) W)) - ∑ i, ∂[u i] F ^ 2) ≤ 0
    rw [map_sub, G.mean_two_mul]
    --> ⊢ 2 * G.mean (F ^ 2 * (W - (smear p (ContinuousLinearMap.id ℝ E)) W)) - G.mean (∑ i, ∂[u i] F ^ 2) ≤ 0
    linarith [G.jump p (.id ℝ E) F]
  --> a✝¹ : IsRule u W G.drift R✝;  a✝ : IsRule u W G.drift R'✝;  first : G.mean R✝ ≤ 0
  --> second : G.mean R'✝ ≤ 0  ⊢ G.mean (R✝ + R'✝) ≤ 0
  | add _ _ first second => exact (map_add ..).trans_le (add_nonpos first second)
  --> c✝ : ℝ;  a✝ : IsRule u W G.drift R✝;  pos : 0 ≤ c✝;  le : G.mean R✝ ≤ 0  ⊢ G.mean (c✝ • R✝) ≤ 0
  | smul _ pos le => exact (map_smul ..).trans_le (smul_nonpos_of_nonneg_of_nonpos pos le)

/-- **A certificate gives a lower bound.** To see that, take its mean in a ground state. -/
theorem hasFloor_of_certificate {u : Module.Basis ι ℝ E} (h : ∀ v, IsCurlFree u v →
    ∃ R, IsRule u W v R ∧ ∀ x, e ≤ (∑ i, v i x ^ 2) / 2 + W x + R x) : HasFloor u W e := by
  obtain ⟨G⟩ := GroundState.nonempty u W
  --> G : GroundState (⇑u) W
  obtain ⟨R, rule, le⟩ := h G.drift G.curl
  --> R : Obs E ℝ;  rule : IsRule (⇑u) W G.drift R
  --> le : ∀ (x : E), e ≤ (∑ i, (G.drift i) x ^ 2) / 2 + W x + R x
  have mean : e ≤ G.mean ((2⁻¹ : ℝ) • ∑ i, G.drift i ^ 2 + W + R) :=
    G.le_mean (by simpa [inv_mul_eq_div] using le)
  rw [map_add, map_add, map_smul, smul_eq_mul] at mean
  --> mean : e ≤ 2⁻¹ * G.mean (∑ i, G.drift i ^ 2) + G.mean W + G.mean R
  refine G.hasFloor.mono fun _ => ?_
  --> x✝ : E  ⊢ W x✝ - G.energy W ≤ W x✝ - e
  rw [Ensemble.energy, Ensemble.kinetic]
  --> ⊢ W x✝ - (G.mean (∑ i, G.drift i ^ 2) / 2 + G.mean W) ≤ W x✝ - e
  linarith [rule.mean_nonpos]

/-! ## Building a certificate from pieces -/

variable (u W v) in
/-- Some rule makes `f` nonnegative. In the ground state, it would have a nonnegative mean. -/
def IsCertified (f : E → ℝ) : Prop := ∃ R, IsRule u W v R ∧ ∀ x, 0 ≤ f x + R x

namespace IsCertified

theorem of_nonneg (h : ∀ x, 0 ≤ f x) : IsCertified u W v f := ⟨_, .jump (.dirac 0) 0, by simpa⟩

theorem mono (h : IsCertified u W v f) (le : ∀ x, f x ≤ g x) : IsCertified u W v g :=
  h.imp fun _ h => ⟨h.1, fun x => by linarith [h.2 x, le x]⟩

theorem add : IsCertified u W v f → IsCertified u W v g → IsCertified u W v fun x => f x + g x
  | ⟨_, first, hf⟩, ⟨_, second, hg⟩ =>
    ⟨_, first.add second, fun x => by rw [add_apply]; /-> ⊢ 0 ≤ (fun x => f x + g x) x + (w✝¹ x + w✝ x) -/ linarith [hf x, hg x]⟩

theorem const_mul (pos : 0 ≤ c) : IsCertified u W v f → IsCertified u W v fun x => c * f x
  | ⟨_, rule, h⟩ => ⟨_, rule.smul pos, fun x => (mul_nonneg pos (h x)).trans_eq (mul_add ..)⟩

protected theorem sum {f : α → E → ℝ} (s : Finset α) (h : ∀ a, IsCertified u W v (f a)) :
    IsCertified u W v fun x => ∑ a ∈ s, f a x :=
  sum_fn s f ▸ sum_induction f _ (fun _ _ => add) (of_nonneg fun _ => le_rfl) fun a _ => h a

theorem parts (i : ι) (P : Obs E ℝ) : IsCertified u W v fun x => ∂[u i] P x + 2 * v i x * P x :=
  ⟨_, .parts i (-P), fun x => by simp; /-> ⊢ 0 ≤ (∂[u i] P) x + 2 * (v i) x * P x + (-(∂[u i] P) x + -(2 * (v i) x * P x)) -/ linarith⟩

/-- By Riccati's equation, the local energy has no gradient. -/
theorem riccati (curl : IsCurlFree u v) (i : ι) (P : Obs E ℝ) :
    IsCertified u W v fun x => P x * ∂[u i] (bohm u v - 2 * W) x :=
  ⟨_, .riccati i (-P), fun x => by simp [deriv_bohm curl]⟩

end IsCertified

/-- **Every lower bound has a certificate**, namely Barta's. It integrates a guess `w` at the drift
by parts, and what is left is `|v - w|² / 2`. But for many particles, no good guess can be written
down. The point of the other two rules is that they let the multipliers use `v` itself. -/
theorem HasFloor.isCertified (h : HasFloor u W e) (v : ι → Obs E ℝ) :
    IsCertified u W v fun x => (∑ i, v i x ^ 2) / 2 + W x - e := by
  obtain ⟨w, floor⟩ := h
  --> w : ι → Obs E ℝ;  floor : ∀ (x : E), e ≤ W x - (bohm u w) x / 2
  refine ((IsCertified.sum univ fun i => .parts i (w i)).const_mul one_half_pos.le).mono fun x => ?_
  --> x : E  ⊢ 1 / 2 * ∑ a, ((∂[u a] (w a)) x + 2 * (v a) x * (w a) x) ≤ (∑ i, (v i) x ^ 2) / 2 + W x - e
  have square : ∑ i, (∂[u i] (w i) x + 2 * v i x * w i x) ≤ bohm u w x + ∑ i, v i x ^ 2 := by
    rw [bohm_apply, ← sum_add_distrib]
    --> ⊢ … ≤ ∑ x_1, ((∂[u x_1] (w x_1)) x + (w x_1) x ^ 2 + (v x_1) x ^ 2)
    exact sum_le_sum fun i _ => by linarith [sq_nonneg (v i x - w i x)]
  linarith [floor x]

end Jellium.Ground

end Ground.Certificate

section Ground.Gas

/-! # Jellium with a smooth interaction

We write the potential energy `W` of the electrons and the background as an observable. It depends
on each particle only through the `field` of the other charges at that particle. That gives us the
force on it, and what it gains by a random jump. -/

open Finset MeasureTheory

namespace Jellium.Ground

open Obs

variable {d N : ℕ} {𝕜 : Type*} [RCLike 𝕜]

/-! ## Fields -/

variable (ν : Measure (Point d)) [IsFiniteMeasure ν] (i : Fin N) (κ : Obs (Point d) 𝕜)
  (x : Config d N) (y : Point d)

/-- A kernel between particle `i` and the background `ν`. -/
noncomputable def ambient : Obs (Point d) 𝕜 →ₗ[𝕜] Obs (Config d N) 𝕜 :=
  (pull (.proj i : Config d N →L[ℝ] Point d) 0).toLinearMap ∘ₗ smear ν (-.id ℝ _)

/-- The sum of a kernel between particle `i` and all other charges, with a minus sign for the
background. If the kernel is the interaction, this is the particle's potential energy. -/
noncomputable def field : Obs (Config d N) 𝕜 := ∑ j ∈ {i}ᶜ, between i j κ - ambient ν i κ

theorem ambient_apply : ambient ν i κ x = ∫ z, κ (x i - z) ∂ν := by
  simp [ambient, smear_apply, sub_eq_add_neg]

/-- A random jump of a particle smears the kernel of its field. -/
theorem smear_field (p : Measure (Point d)) [IsFiniteMeasure p] :
    smear p (move i) (field ν i κ) = field ν i (smear p (.id ℝ _) κ) := by
  simp only [field, map_sub, map_sum]
  --> ⊢ ∑ x ∈ {i}ᶜ, (smear p (move i)) ((between i x) κ) - (smear p (move i)) ((ambient ν i) κ) = ∑ x ∈ {i}ᶜ, (between i x) … - (ambient ν i) ((smear p (ContinuousLinearMap.id ℝ (Point d))) κ)
  congr! 2 with j hj <;> ext x
  --> j : Fin N;  hj : j ∈ {i}ᶜ;  x : Config d N
  --> ⊢ ((smear p (move i)) ((between i j) κ)) x = ((between i j) …) x
  · simp_all [smear_apply, add_sub_right_comm]
  --> x : Config d N  ⊢ ((smear p (move i)) ((ambient ν i) κ)) x = ((ambient ν i) …) x
  · simpa [smear_apply, ambient_apply, add_sub_right_comm] using
      integral_integral_swap (f := fun y z => κ (x i - z + y))
        (κ.integrable_comp (p.prod ν) (φ := fun q => x i - q.2 + q.1))

/-! ## The energy -/

/-- The energy of `N` electrons and the background `ν`, for the interaction `V`. -/
noncomputable def jellium (N : ℕ) (V : Obs (Point d) ℝ) : Obs (Config d N) ℝ :=
  ∑ i, ∑ j ∈ Iio i, between i j V - ∑ i, ambient ν i V + (mutualEnergy V ν ν / 2) • 1

variable {V : Obs (Point d) ℝ}

theorem jellium_apply : jellium ν N V x = jelliumEnergy V ν x := by
  simp [jellium, jelliumEnergy, pairEnergy, chargePotential, ambient_apply]

/-- Apart from its field, the energy does not depend on particle `i`. -/
theorem jellium_sub_field (even : ∀ r, V (-r) = V r) :
    (jellium ν N V - field ν i V) (x + Pi.single i y) = (jellium ν N V - field ν i V) x := by
  suffices ∀ x, (jellium ν N V - field ν i V) x = (∑ j ∈ {i}ᶜ, ∑ k ∈ {i}ᶜ, V (x j - x k)) / 2 -
      ∑ j ∈ {i}ᶜ, ∫ z, V (x j - z) ∂ν + (mutualEnergy V ν ν + (1 - N) * V 0) / 2 by
    --> this : ∀ (x : Config d N), (jellium ν N V - field ν i V) x = (∑ j ∈ {i}ᶜ, ∑ k ∈ {i}ᶜ, V (x j - x k)) / 2 - ∑ j ∈ {i}ᶜ, ∫ (z : Point d), V (x j - z) ∂ν + (mutualEnergy (⇑V) ν ν + (1 - ↑N) * V 0) / 2
    have still (j) (hj : j ∈ ({i}ᶜ : Finset _)) : (x + Pi.single i y : Config d N) j = x j := by
      rw [Pi.add_apply, Pi.single_eq_of_ne (by simpa using hj), add_zero]
    simp +contextual only [this, still]
  intro x
  have all := sum_sum_eq_pairEnergy even x
  --> all : ∑ i, ∑ j, V (x i - x j) = 2 * pairEnergy (⇑V) x + ↑N * V 0
  have symm (j) : V (x j - x i) = V (x i - x j) := by rw [← even, neg_sub]
  simp only [sub_apply, jellium_apply, jelliumEnergy, chargePotential, field, _root_.sum_apply,
    between_apply, ambient_apply, Fintype.sum_eq_add_sum_compl i, sum_add_distrib, symm,
    sub_self] at all ⊢
  --> all : V 0 + ∑ j ∈ {i}ᶜ, V (x i - x j) + (∑ j ∈ {i}ᶜ, V (x i - x j) + ∑ x_1 ∈ {i}ᶜ, ∑ j ∈ {i}ᶜ, V (x x_1 - x j)) = 2 * pairEnergy (⇑V) x + ↑N * V 0
  --> ⊢ pairEnergy (⇑V) x - (∫ (y : Point d), V (x i - y) ∂ν + ∑ i ∈ {i}ᶜ, ∫ (y : Point d), V (x i - y) ∂ν) + mutualEnergy (⇑V) ν ν / 2 - (∑ x_1 ∈ {i}ᶜ, V (x i - x x_1) - ∫ (y : Point d), V (x i - y) ∂ν) = … - ∑ i ∈ {i}ᶜ, ∫ (y : Point d), V (x i - y) ∂ν + …
  linarith

/-- The force on a particle. -/
theorem deriv_jellium (even : ∀ r, V (-r) = V r) :
    ∂[Pi.single i y] (jellium ν N V) = ∂[Pi.single i y] (field ν i V) := by
  rw [← sub_eq_zero, ← map_sub]
  --> ⊢ ∂[Pi.single i y] (jellium ν N V - field ν i V) = 0
  ext x
  --> x : Fin N → Point d  ⊢ (∂[Pi.single i y] (jellium ν N V - field ν i V)) x = 0 x
  have := (jellium ν N V - field ν i V).hasDerivAt x (Pi.single i y) 0
  --> this : HasDerivAt (fun t => (jellium ν N V - field ν i V) (x + t • Pi.single i y)) ((∂[Pi.single i y] (jellium ν N V - field ν i V)) (x + 0 • Pi.single i y)) 0
  rw [zero_smul, add_zero] at this
  --> this : HasDerivAt … (… x) 0
  simp only [← Pi.single_smul, jellium_sub_field ν i _ _ even] at this
  --> this : HasDerivAt (fun t => (jellium ν N V - field ν i V) x) ((∂[Pi.single i y] (jellium ν N V - field ν i V)) x) 0
  exact this.unique (hasDerivAt_const ..)

/-- What a random jump of one particle takes from the energy. -/
theorem jellium_sub_smear (even : ∀ r, V (-r) = V r) (p : Measure (Point d))
    [IsProbabilityMeasure p] : jellium ν N V - smear p (move i) (jellium ν N V) =
      field ν i (V - smear p (.id ℝ _) V) := by
  have : smear p (move i) (jellium ν N V - field ν i V) = jellium ν N V - field ν i V := by
    ext x
    --> x : Config d N
    --> ⊢ ((smear p (move i)) (jellium ν N V - field ν i V)) x = (jellium ν N V - field ν i V) x
    simp [smear_apply, jellium_sub_field ν i _ _ even, -map_sub, -sub_apply]
  rw [map_sub, smear_field] at this
  --> this : (smear p (move i)) (jellium ν N V) - field ν i ((smear p (ContinuousLinearMap.id ℝ (Point d))) V) = jellium ν N V - field ν i V
  simp only [field, map_sub, sum_sub_distrib] at this ⊢
  --> this : (smear p (move i)) (jellium ν N V) - (∑ x ∈ {i}ᶜ, (between i x) … - (ambient ν i) ((smear p (ContinuousLinearMap.id ℝ (Point d))) V)) = jellium ν N V - (∑ j ∈ {i}ᶜ, (between i j) V - (ambient ν i) V)
  --> ⊢ … = ∑ x ∈ {i}ᶜ, (between i x) V - ∑ x ∈ {i}ᶜ, (between i x) (… V) - ((ambient ν i) V - (ambient ν i) ((smear p (ContinuousLinearMap.id ℝ (Point d))) V))
  linear_combination -this

end Jellium.Ground

end Ground.Gas

section Ground.Softening

/-! # Softening the Coulomb kernel

Ground-state identities differentiate the interaction, so we replace `1 / r` by a smooth kernel
below it, in the background's terms too. This costs half the density times the integral of the
difference. Since the tail is kept, the background still confines the electrons. -/

open Filter MeasureTheory Real Set
open scoped RealInnerProductSpace

namespace Jellium.Ground

variable {d N : ℕ} {e : Fin d → Point d} {V W : Point d → ℝ} {δ H : ℝ}

/-- A short-range repulsion lowers the energy by at most its mean-field value. -/
theorem eventually_le_jelliumEnergy (he : 0 < cellVolume e) (int : Integrable V)
    (pos : ∀ r, 0 ≤ V r) {c : ℝ} (hc : (∫ r, V r) / (2 * cellVolume e) < c) : ∀ᶠ n : ℕ in atTop,
      ∀ x : Config d (n ^ d), -(n ^ d * c) ≤ jelliumEnergy V (backgroundCharge e n) x := by
  filter_upwards [eventually_abs_mutualEnergy_sub_le he int (mul_pos two_pos (sub_pos.2 hc))]
    with n self x
  --> n : ℕ
  --> self : |mutualEnergy V (backgroundCharge e n) (backgroundCharge e n) - ↑n ^ d * ((cellVolume e)⁻¹ * ∫ (u : Point d), V u)| ≤ 2 * (c - (∫ (r : Point d), V r) / (2 * cellVolume e)) * ↑n ^ d
  --> x : Config d (n ^ d)
  have pairs : 0 ≤ pairEnergy V x :=
    Finset.sum_nonneg fun _ _ => Finset.sum_nonneg fun _ _ => pos _
  grw [jelliumEnergy, ← pairs, ← sub_le_of_abs_sub_le_left self,
    chargePotential_le_of_nonneg (inv_nonneg.2 he.le) int pos]
  --> ⊢ -(↑n ^ d * c) ≤ (0 - ∑ i, (cellVolume e)⁻¹ * ∫ (u : Point d), V u) + (↑n ^ d * ((cellVolume e)⁻¹ * ∫ (u : Point d), V u) - 2 * (c - (∫ (r : Point d), V r) / (2 * cellVolume e)) * ↑n ^ d) / 2
  rw [Fin.sum_const, nsmul_eq_mul, Nat.cast_pow]
  --> ⊢ -(↑n ^ d * c) ≤ 0 - … + (↑n ^ d * ((cellVolume e)⁻¹ * ∫ (u : Point d), V u) - …) / 2
  exact le_of_eq (by ring)

/-! ## Confinement -/

/-- In a large container, the energy of the interaction `V` pays any price for each stray electron,
and is still bounded below by a fixed multiple of the number of electrons. -/
def IsConfining (e : Fin d → Point d) (V : Point d → ℝ) : Prop :=
  ∃ C : ℝ, ∀ D K : ℝ, ∀ᶠ n : ℕ in atTop, ∀ x : Config d (n ^ d),
    K * strayCount (container e n) D x - C * n ^ d ≤ jelliumEnergy V (backgroundCharge e n) x

theorem IsConfining.const_mul (h : IsConfining e V) (hδ : 0 < δ) :
    IsConfining e fun r => δ * V r := by
  obtain ⟨C, h⟩ := h
  --> C : ℝ
  --> h : ∀ (D K : ℝ), ∀ᶠ (n : ℕ) in atTop, ∀ (x : Config d (n ^ d)), K * ↑(strayCount (container e n) D x) - C * ↑n ^ d ≤ jelliumEnergy V (backgroundCharge e n) x
  refine ⟨δ * C, fun D K => (h D (K / δ)).mono fun n h x => ?_⟩
  --> D K : ℝ;  n : ℕ
  --> h : ∀ (x : Config d (n ^ d)), K / δ * ↑(strayCount (container e n) D x) - C * ↑n ^ d ≤ …
  --> x : Config d (n ^ d)
  --> ⊢ K * ↑(strayCount (container e n) D x) - δ * C * ↑n ^ d ≤ jelliumEnergy (fun r => δ * V r) (backgroundCharge e n) x
  grw [jelliumEnergy_const_mul, ← h x]
  --> ⊢ … ≤ δ * (K / δ * ↑(strayCount (container e n) D x) - C * ↑n ^ d)
  exact le_of_eq (by field_simp)

/-- Adding a stable interaction preserves confinement. -/
theorem IsConfining.of_stable (h : IsConfining e V) (hV : LocallyIntegrable V)
    (hW : LocallyIntegrable W) {c : ℝ} (stable : ∀ᶠ n : ℕ in atTop, ∀ x : Config d (n ^ d),
      -(n ^ d * c) ≤ jelliumEnergy (W - V) (backgroundCharge e n) x) : IsConfining e W := by
  obtain ⟨C, h⟩ := h
  --> C : ℝ
  --> h : ∀ (D K : ℝ), ∀ᶠ (n : ℕ) in atTop, ∀ (x : Config d (n ^ d)), K * ↑(strayCount (container e n) D x) - C * ↑n ^ d ≤ jelliumEnergy V (backgroundCharge e n) x
  refine ⟨C + c, fun D K => ?_⟩
  --> D K : ℝ
  --> ⊢ ∀ᶠ (n : ℕ) in atTop, ∀ (x : Config d (n ^ d)), K * ↑(strayCount (container e n) D x) - (C + c) * ↑n ^ d ≤ jelliumEnergy W (backgroundCharge e n) x
  filter_upwards [h D K, stable] with n h stable x
  --> n : ℕ
  --> h : ∀ (x : Config d (n ^ d)), K * ↑(strayCount (container e n) D x) - C * ↑n ^ d ≤ jelliumEnergy V (backgroundCharge e n) x
  --> stable : ∀ (x : Config d (n ^ d)), -(↑n ^ d * c) ≤ jelliumEnergy (W - V) (backgroundCharge e n) x
  --> x : Config d (n ^ d)
  linarith [h x, stable x, jelliumEnergy_sub (e := e) hW hV n x]

theorem isConfining_ewaldLong (hd : 2 ≤ d) (he : 0 < cellVolume e) :
    IsConfining e (ewaldLong 1) :=
  ⟨_, eventually_strayCount_le_ewaldLong hd he⟩

/-- The potential of a charge at the height `H` in an extra dimension. -/
noncomputable def raisedKernel (H : ℝ) (r : Point d) : ℝ := 1 / √(‖r‖ ^ 2 + H ^ 2)

theorem continuous_raisedKernel (hH : 0 < H) : Continuous (raisedKernel (d := d) H) :=
  continuous_const.div (by fun_prop) fun _ => by positivity

/-- The raised kernel contains each of the wide Gaussians in `1 / r`. -/
theorem isPositiveType_raisedKernel_sub (hH : 0 < H) :
    IsPositiveType (raisedKernel (d := d) H - fun r => exp (-H ^ 2) * ewaldLong 1 r) := by
  have band {f : ℝ → ℝ} (hf : Continuous f) : IntegrableOn ((Ioc 0 1).indicator f) (Ioi 0) :=
    (hf.integrableOn_Ioc.integrable_indicator measurableSet_Ioc).integrableOn
  have spectrum := (hasSpectrum_mixture (d := d) le_rfl ((integrable_exp_neg_mul_sq
    (pow_pos hH 2)).integrableOn.sub (band (continuous_const (y := exp (-H ^ 2)))))).const_mul
    (2 / √π)
  --> spectrum : HasSpectrum (fun r => 2 / √π * ∫ (t : ℝ) in Ioi 0, ((fun x => rexp (-H ^ 2 * x ^ 2)) - (Ioc 0 1).indicator fun x => rexp (-H ^ 2)) t * rexp (-t ^ 2 * ‖r‖ ^ 2)) fun k => 2 / √π * ∫ (t : ℝ) in Ioi 0, ((fun x => rexp (-H ^ 2 * x ^ 2)) - (Ioc 0 1).indicator fun x => rexp (-H ^ 2)) t * gaussianSpectrum d t ‖k‖
  refine ⟨_, ⟨spectrum.integrable, fun r => .trans ?_ (spectrum.eq r)⟩, .of_forall fun k =>
    mul_nonneg (by positivity) <| setIntegral_nonneg measurableSet_Ioi fun t ht =>
      mul_nonneg (sub_nonneg.2 ?_) (gaussianSpectrum_pos ht _).le⟩
  --> r : Point d
  --> ⊢ … r = 2 / √π * ∫ (t : ℝ) in Ioi 0, ((fun x => rexp (-H ^ 2 * x ^ 2)) - (Ioc 0 1).indicator fun x => rexp (-H ^ 2)) t * rexp (-t ^ 2 * ‖r‖ ^ 2)
  · have product (t : ℝ) : exp (-H ^ 2 * t ^ 2) * exp (-t ^ 2 * ‖r‖ ^ 2) =
        exp (-(‖r‖ ^ 2 + H ^ 2) * t ^ 2) := by rw [← exp_add]; /-> ⊢ rexp (-H ^ 2 * t ^ 2 + -t ^ 2 * ‖r‖ ^ 2) = rexp (-(‖r‖ ^ 2 + H ^ 2) * t ^ 2) -/ ring_nf
    simp only [Pi.sub_apply, sub_mul, product,
      ← indicator_mul_left _ _ fun t => exp (-t ^ 2 * ‖r‖ ^ 2)]
    --> ⊢ raisedKernel H r - rexp (-H ^ 2) * ewaldLong 1 r = 2 / √π * ∫ (t : ℝ) in Ioi 0, rexp (-(‖r‖ ^ 2 + H ^ 2) * t ^ 2) - (Ioc 0 1).indicator (fun j => rexp (-H ^ 2) * rexp (-j ^ 2 * ‖r‖ ^ 2)) t
    rw [integral_sub (integrable_exp_neg_mul_sq (by positivity)).integrableOn (band (by fun_prop)),
      integral_gaussian_Ioi, setIntegral_indicator measurableSet_Ioc, integral_const_mul,
      inter_eq_right.2 Ioc_subset_Ioi_self, sqrt_div pi_pos.le, raisedKernel, ewaldLong,
      coulombBand]
    --> ⊢ 1 / √(‖r‖ ^ 2 + H ^ 2) - rexp (-H ^ 2) * (2 / √π * ∫ (t : ℝ) in Ioc 0 1, rexp (-t ^ 2 * ‖r‖ ^ 2)) = 2 / √π * (√π / √(‖r‖ ^ 2 + H ^ 2) / 2 - rexp (-H ^ 2) * ∫ (a : ℝ) in Ioc 0 1, rexp (-a ^ 2 * ‖r‖ ^ 2))
    field_simp
  --> k : Point d;  t : ℝ;  ht : t ∈ Ioi 0
  --> ⊢ (Ioc 0 1).indicator (fun x => rexp (-H ^ 2)) t ≤ (fun x => rexp (-H ^ 2 * x ^ 2)) t
  · refine indicator_apply_le' (fun ht => ?_) fun _ => (exp_pos _).le
    --> ht : t ∈ Ioc 0 1  ⊢ rexp (-H ^ 2) ≤ (fun x => rexp (-H ^ 2 * x ^ 2)) t
    simpa using mul_le_of_le_one_right (sq_nonneg H) (pow_le_one₀ (n := 2) ht.1.le ht.2)

/-- The raised kernel is a multiple of `ewaldLong 1` plus a kernel of positive type, so it
confines. -/
theorem isConfining_raisedKernel (hd : 2 ≤ d) (he : 0 < cellVolume e) (hH : 0 < H) :
    IsConfining e (raisedKernel H) := by
  have stable (n) := (isPositiveType_raisedKernel_sub hH).le_jelliumEnergy (N := n ^ d)
    (backgroundCharge e n)
  --> stable : ∀ (n : ℕ) (x : Config d (n ^ d)), -(↑(n ^ d) * (raisedKernel H - fun r => rexp (-H ^ 2) * ewaldLong 1 r) 0 / 2) ≤ jelliumEnergy (raisedKernel H - fun r => rexp (-H ^ 2) * ewaldLong 1 r) (backgroundCharge e n) x
  simp only [mul_div_assoc, Nat.cast_pow] at stable
  --> stable : ∀ (n : ℕ) (x : Config d (n ^ d)), -(↑n ^ d * (… / 2)) ≤ …
  exact ((isConfining_ewaldLong hd he).const_mul (exp_pos (-H ^ 2))).of_stable
    ((isPositiveType_coulombBand le_rfl 1).locallyIntegrable.smul (exp (-H ^ 2)))
    (continuous_raisedKernel hH).locallyIntegrable (.of_forall stable)

/-! ## Admissible interactions -/

/-- `V` lies below `1 / r`, but keeps its tail. -/
structure IsSoftening (e : Fin d → Point d) (V : Point d → ℝ) : Prop where
  le : ∀ r ≠ 0, V r ≤ coulombKernel r
  integrable : Integrable (coulombKernel - V)
  confining : IsConfining e V

/-- Far away, raising a charge changes its potential by `O(1 / r ^ 3)`. -/
theorem coulombKernel_sub_raisedKernel_le {r : Point d} (hr : 1 ≤ ‖r‖) :
    coulombKernel r - raisedKernel H r ≤ H ^ 2 * (2 * height r) ^ 3 := by
  have near : √(‖r‖ ^ 2 + H ^ 2) ≤ ‖r‖ + H ^ 2 / ‖r‖ :=
    sqrt_le_iff.2 ⟨by positivity, by field_simp; /-> ⊢ ‖r‖ ^ 2 ≤ ‖r‖ ^ 2 + H ^ 2 -/ nlinarith [sq_nonneg H, sq_nonneg ‖r‖]⟩
  have wide : √(1 + ‖r‖ ^ 2) ≤ 2 * ‖r‖ := sqrt_le_iff.2 ⟨by positivity, by nlinarith⟩
  grw [coulombKernel, raisedKernel, height_apply, near, wide]
  --> ⊢ 1 / ‖r‖ - 1 / (‖r‖ + H ^ 2 / ‖r‖) ≤ H ^ 2 * (2 * (2 * ‖r‖)⁻¹) ^ 3
  field_simp
  --> ⊢ ‖r‖ ^ 2 * (‖r‖ ^ 2 + H ^ 2 - ‖r‖ ^ 2) ≤ H ^ 2 * (‖r‖ ^ 2 + H ^ 2)
  linarith [sq_nonneg (H ^ 2)]

/-- In the plane, anything between a raised charge's potential and `1 / r` will do. -/
theorem IsSoftening.of_raisedKernel_le {e : Fin 2 → Point 2} {V : Point 2 → ℝ}
    (he : 0 < cellVolume e) (hV : Continuous V) (hH : 0 < H) (low : ∀ r, raisedKernel H r ≤ V r)
    (high : ∀ r ≠ 0, V r ≤ coulombKernel r) : IsSoftening e V := by
  have int {W : Point 2 → ℝ} (hW : Continuous W) (low : ∀ r, raisedKernel H r ≤ W r)
      (high : ∀ r ≠ 0, W r ≤ coulombKernel r) : Integrable (coulombKernel - W) := by
    refine ((locallyIntegrable_coulombKernel le_rfl).sub
      hW.locallyIntegrable).integrable_of_isBigO_cocompact (.of_bound (H ^ 2 * 2 ^ 3) ?_)
      ((integrable_height_pow volume (p := 3) (by simp)).integrableAtFilter _)
    --> ⊢ ∀ᶠ (x : Point 2) in cocompact (Point 2), ‖(coulombKernel - W) x‖ ≤ H ^ 2 * 2 ^ 3 * ‖height x ^ 3‖
    filter_upwards [tendsto_norm_cocompact_atTop.eventually_ge_atTop 1] with r hr
    --> r : Point 2;  hr : 1 ≤ ‖r‖  ⊢ ‖(coulombKernel - W) r‖ ≤ H ^ 2 * 2 ^ 3 * ‖height r ^ 3‖
    grw [Pi.sub_apply, norm_of_nonneg (sub_nonneg.2 (high r (norm_pos_iff.1 (by positivity)))),
      ← low, coulombKernel_sub_raisedKernel_le hr, ← le_norm_self, mul_pow, mul_assoc]
  have raised := continuous_raisedKernel (d := 2) hH
  --> raised : Continuous (raisedKernel H)
  have gap := (int raised (fun _ => le_rfl) fun r hr => (low r).trans (high r hr)).sub
    (int hV low high)
  --> gap : Integrable (coulombKernel - raisedKernel H - (coulombKernel - V)) volume
  rw [sub_sub_sub_cancel_left] at gap
  --> gap : Integrable (V - raisedKernel H) volume
  exact ⟨high, int hV low high, (isConfining_raisedKernel le_rfl he hH).of_stable
    raised.locallyIntegrable hV.locallyIntegrable
    (eventually_le_jelliumEnergy he gap (fun r => sub_nonneg.2 (low r)) (lt_add_one _))⟩

end Jellium.Ground

end Ground.Softening

section Ground.Crowding

/-! # Nobody is crowded

An electron in a crowd would gain by jumping out of it, which is impossible in a ground state. The
gain is the field of the interaction minus its smeared version. If that difference has a short
range, then the background's share is bounded, and we get a limit on the number of neighbours. It
holds even when an arbitrary square weights the mean. -/

open Finset MeasureTheory

namespace Jellium.Ground

open Obs

variable {d n N : ℕ} {e : Fin d → Point d} {V χ : Point d → ℝ} {g I : ℝ}

variable (V χ I) in
/-- Some random jump lowers the interaction `V` by at least `χ`, and changes it by at most `I` in
the integral norm. -/
def IsJumpGain : Prop :=
  ∃ p : Measure (Point d), IsProbabilityMeasure p ∧ (∀ r, χ r ≤ V r - ∫ y, V (r + y) ∂p) ∧
    Integrable (fun r => V r - ∫ y, V (r + y) ∂p) ∧ ∫ r, |V r - ∫ y, V (r + y) ∂p| ≤ I

/-- **The limit on crowding.** A jump saves at least the repulsion `χ` from each neighbour, and
loses at most `C = I / cellVolume e` of attraction to the background. In the state `F ψ`, the net
gain can't exceed the excitation energy. For the coupling `g = 1`, this is the paper's (6). -/
theorem IsJumpGain.crowding {V : Obs (Point d) ℝ} (h : IsJumpGain V χ I) (hg : 0 ≤ g)
    (even : ∀ r, V (-r) = V r) (v : _ → Obs _ ℝ) (i : Fin N) (F : Obs (Config d N) ℝ) :
    IsCertified (axes d N) (g • jellium (backgroundCharge e n) N V) v fun x =>
      ∑ a, ∂[axes d N a] F x ^ 2 -
        2 * (F x ^ 2 * (g * (∑ j ∈ {i}ᶜ, χ (x i - x j) - I / cellVolume e))) := by
  obtain ⟨p, _, gain, int, total⟩ := h
  --> p : Measure (Point d);  left✝ : IsProbabilityMeasure p
  --> gain : ∀ (r : Point d), χ r ≤ V r - ∫ (y : Point d), V (r + y) ∂p
  --> int : Integrable (fun r => V r - ∫ (y : Point d), V (r + y) ∂p) volume
  --> total : ∫ (r : Point d), |V r - ∫ (y : Point d), V (r + y) ∂p| ≤ I
  have hρ : 0 ≤ (cellVolume e)⁻¹ := inv_nonneg.2 (abs_nonneg _)
  -- The particle `i` jumps, and the others stay.
  have alone (W : Obs _ ℝ) : smear (p.map (move i)) (.id ℝ _) W = smear p (move i) W :=
    Obs.ext fun _ => integral_map (move i).continuous.aemeasurable (by fun_prop)
  --> alone : ∀ (W : Obs (Config d N) ℝ), (smear (Measure.map (⇑(move i)) p) (ContinuousLinearMap.id ℝ (Config d N))) W = (smear p (move i)) W
  refine ⟨_, .jump (p.map (move i)) F, fun x => ?_⟩
  --> x : Config d N
  --> ⊢ 0 ≤ (fun x => …) x + (2 * (F ^ 2 * (g • jellium (backgroundCharge e n) N V - (smear (Measure.map (⇑(move i)) p) (ContinuousLinearMap.id ℝ (Config d N))) (g • jellium (backgroundCharge e n) N V))) - ∑ i, ∂[(axes d N) i] F ^ 2) x
  rw [alone, map_smul, ← smul_sub, jellium_sub_smear _ i even]
  --> ⊢ 0 ≤ … + (2 * (F ^ 2 * g • field (backgroundCharge e n) i (V - (smear p (ContinuousLinearMap.id ℝ (Point d))) V)) - ∑ i, ∂[(axes d N) i] F ^ 2) x
  simp only [field, mul_apply, pow_apply, sub_apply, _root_.sum_apply, between_apply, ambient_apply,
    smear_apply, smul_apply, ofNat_apply, smul_eq_mul, div_eq_inv_mul, sub_add_sub_cancel',
    sub_nonneg]
  --> ⊢ 2 * (F x ^ 2 * (g * (∑ j ∈ {i}ᶜ, χ (x i - x j) - (cellVolume e)⁻¹ * I))) ≤ 2 * (F x ^ 2 * (g * (∑ i_1 ∈ {i}ᶜ, (V (x i - x i_1) - ∫ (z : Point d), V (x i - x i_1 + … z) ∂p) - ∫ (z : Point d), V (x i - z) - ∫ (z_1 : Point d), V (x i - z + (ContinuousLinearMap.id ℝ (Point d)) z_1) ∂p ∂backgroundCharge e n)))
  gcongr
  --> j : Fin N;  a✝ : j ∈ {i}ᶜ
  --> ⊢ χ (x i - x j) ≤ V (x i - x j) - ∫ (z : Point d), V (x i - x j + (ContinuousLinearMap.id ℝ (Point d)) z) ∂p
  · exact gain _
  --> ⊢ … ≤ (cellVolume e)⁻¹ * I
  · exact (le_of_abs_le (abs_chargePotential_le hρ int _ (x i))).trans (by grw [total])

/-- A unit charge `p` whose potential `φ` lies below `V` is a jump that gains `V - φ`. -/
theorem IsSoftening.isJumpGain {φ : Point d → ℝ} (soft : IsSoftening e V) {p : Measure (Point d)}
    [IsProbabilityMeasure p] [NullSingletonClass p] (hV : ∀ r, Integrable (fun y => V (r + y)) p)
    (finite : ∀ r, Integrable (fun y => coulombKernel (r + y)) p)
    (potential : ∀ r, ∫ y, coulombKernel (r + y) ∂p = φ r)
    (le : ∀ r, φ r ≤ V r) (int : Integrable (coulombKernel - φ)) :
    IsJumpGain V (V - φ) (∫ r, coulombKernel r - φ r) := by
  -- The jump gains `V - φ`, and also the smeared core `s` of `1 / r`, which is nonnegative.
  set s := coulombKernel - V
  have eq (r) : V r - ∫ y, V (r + y) ∂p = (V - φ) r + ∫ y, s (r + y) ∂p := by
    simp [s, integral_sub (finite r) (hV r), potential]
  have core (r) : 0 ≤ ∫ y, s (r + y) ∂p := integral_nonneg_of_ae <| (p.ae_ne (-r)).mono fun y hy =>
    sub_nonneg.2 (soft.le _ (mt eq_neg_of_add_eq_zero_right hy))
  have joint : Integrable (Function.uncurry fun r y => s (r + y)) (volume.prod p) :=
    (measurePreserving_add_prod volume p).integrable_comp_of_integrable (soft.integrable.comp_fst p)
  have smeared : Integrable fun r => ∫ y, s (r + y) ∂p := joint.integral_prod_left
  have gap : Integrable (V - φ) := by simpa using int.sub soft.integrable
  refine ⟨p, inferInstance, ?_⟩
  --> ⊢ (∀ (r : Point d), (V - φ) r ≤ V r - ∫ (y : Point d), V (r + y) ∂p) ∧ Integrable (fun r => V r - ∫ (y : Point d), V (r + y) ∂p) volume ∧ ∫ (r : Point d), |V r - ∫ (y : Point d), V (r + y) ∂p| ≤ ∫ (r : Point d), coulombKernel r - φ r
  simp only [eq, abs_of_nonneg (add_nonneg (a := (V - φ) _) (sub_nonneg.2 (le _)) (core _))]
  --> ⊢ (∀ (r : Point d), (V - φ) r ≤ (V - φ) r + ∫ (y : Point d), s (r + y) ∂p) ∧ Integrable (fun r => (V - φ) r + ∫ (y : Point d), s (r + y) ∂p) volume ∧ ∫ (r : Point d), (V - φ) r + ∫ (y : Point d), s (r + y) ∂p ≤ …
  refine ⟨fun r => le_add_of_nonneg_right (core r), gap.add smeared, ?_⟩
  --> ⊢ ∫ (r : Point d), (V - φ) r + ∫ (y : Point d), s (r + y) ∂p ≤ ∫ (r : Point d), coulombKernel r - φ r
  rw [integral_add gap smeared, integral_integral_swap joint]
  --> ⊢ (∫ (a : Point d), (V - φ) a) + ∫ (y : Point d), ∫ (x : Point d), s (x + y) ∂p ≤ …
  simp only [integral_add_right_eq_self, integral_const, probReal_univ, one_smul]
  --> ⊢ (∫ (a : Point d), (V - φ) a) + ∫ (x : Point d), s x ≤ ∫ (r : Point d), coulombKernel r - φ r
  rw [← integral_add gap soft.integrable]
  --> ⊢ ∫ (a : Point d), (V - φ) a + (coulombKernel - V) a ≤ ∫ (r : Point d), coulombKernel r - φ r
  simp

end Jellium.Ground

end Ground.Crowding

section Ground.Sample

/-! # Large samples

A *sample* is a neutral piece of jellium, with `n` cells along each edge. To bound the energy of the
electron gas, it is enough to bound that of large samples with a softened interaction, in any unit
of length. We also collect the errors that come from treating a sample as if it had no edge. -/

open Filter MeasureTheory

namespace Jellium.Ground

variable {d : ℕ} {e : Fin d → Point d} {V : Obs (Point d) ℝ} {a b c g R : ℝ}

variable (e b) in
/-- The same as `EnergyAtLeast`, but for wave functions of any symmetry, such as those of bosons. -/
def AllStatesAtLeast : Prop :=
  ∀ᶠ n : ℕ in atTop, ∀ ψ : Config d (n ^ d) → ℝ, ContDiff ℝ (⊤ : ℕ∞) ψ → HasCompactSupport ψ →
    ∫ x, ψ x ^ 2 = 1 → n ^ d * b ≤ meanEnergy (coulombEnergy e n) ψ

theorem AllStatesAtLeast.energyAtLeast (h : AllStatesAtLeast e b) (up : ℕ → ℕ) :
    EnergyAtLeast e up b :=
  h.mono fun _ le ψ ⟨smooth, compact, _, norm⟩ => le ψ smooth compact norm

/-- With the interaction `g V`, large samples have an energy of at least `b` per particle. -/
def GasAtLeast (e : Fin d → Point d) (V : Obs (Point d) ℝ) (g b : ℝ) : Prop :=
  ∀ δ > 0, ∀ᶠ n : ℕ in atTop,
    HasFloor (axes d (n ^ d)) ⇑(g • jellium (backgroundCharge e n) (n ^ d) V) (n ^ d * (b - δ))

/-- The paper's `δ`: by how much the energy per particle can rise, if `V` replaces `1 / r`. -/
noncomputable def softeningCost (e : Fin d → Point d) (V : Point d → ℝ) : ℝ :=
  (∫ r, coulombKernel r - V r) / (2 * cellVolume e)

/-- **The reduction.** A bound for a softened interaction gives one for the electron gas. -/
theorem GasAtLeast.allStatesAtLeast (h : GasAtLeast e V 1 b) (hd : 2 ≤ d) (he : 0 < cellVolume e)
    (le : ∀ r ≠ 0, V r ≤ coulombKernel r) (int : Integrable (coulombKernel - ⇑V))
    (lt : a < b - softeningCost e V) : AllStatesAtLeast e a := by
  have : NeZero d := ⟨by omega⟩
  have core (r) (hr : r ≠ 0) := abs_of_nonneg (sub_nonneg.2 (le r hr))
  --> core : ∀ (r : Point d), r ≠ 0 → |coulombKernel r - V r| = coulombKernel r - V r
  rw [softeningCost, ← integral_congr_ae ((Measure.ae_ne _ 0).mono core)] at lt
  --> lt : a < b - (∫ (a : Point d), |coulombKernel a - V a|) / (2 * cellVolume e)
  obtain ⟨c, cost, room⟩ := exists_between (lt_sub_comm.1 lt)
  --> c : ℝ;  cost : (∫ (a : Point d), |coulombKernel a - V a|) / (2 * cellVolume e) < c;  room : c < b - a
  filter_upwards [h _ (sub_pos.2 room), eventually_le_jelliumEnergy he int.abs
    (fun _ => abs_nonneg _) cost] with n floor gap ψ
  --> n : ℕ
  --> floor : HasFloor (⇑(axes d (n ^ d))) (⇑(1 • jellium (backgroundCharge e n) (n ^ d) V)) (↑n ^ d * (b - (b - a - c)))
  --> gap : ∀ (x : Config d (n ^ d)), -(↑n ^ d * c) ≤ jelliumEnergy (fun a => |(coulombKernel - ⇑V) a|) (backgroundCharge e n) x
  --> ψ : Config d (n ^ d) → ℝ
  --> ⊢ ContDiff ℝ (↑⊤) ψ → HasCompactSupport ψ → ∫ (x : Config d (n ^ d)), ψ x ^ 2 = 1 → ↑n ^ d * a ≤ meanEnergy (coulombEnergy e n) ψ
  refine floor.le_meanEnergy hd (locallyIntegrable_coulombEnergy hd he n)
    (ae_injective_config.mono fun x hx => ?_)
  --> x : Config d (n ^ d);  hx : Function.Injective x
  --> ⊢ (1 • jellium (backgroundCharge e n) (n ^ d) V) x - ↑n ^ d * (b - (b - a - c)) ≤ coulombEnergy e n x - ↑n ^ d * a
  rw [one_smul, jellium_apply, coulombEnergy_eq_jelliumEnergy he,
    jelliumEnergy_eq_add (u := coulombKernel) (fun r hr => by simp [core r hr])
      (map_continuous V).locallyIntegrable int.abs.locallyIntegrable (isCompact_container e n) hx]
  --> ⊢ jelliumEnergy (⇑V) (backgroundCharge e n) x - ↑n ^ d * (b - (b - a - c)) ≤ jelliumEnergy (⇑V) (uniformCharge (cellVolume e)⁻¹ (container e n)) x + jelliumEnergy (fun a => |(coulombKernel - ⇑V) a|) (uniformCharge (cellVolume e)⁻¹ (container e n)) x - ↑n ^ d * a
  linarith [gap x]

/-! ## The unit of length -/

/-- The interaction, if its unit of length is `R`. -/
noncomputable def dilate (R : ℝ) (V : Obs (Point d) ℝ) : Obs (Point d) ℝ :=
  R⁻¹ • Obs.pull (R⁻¹ • .id ℝ _) 0 V

theorem dilate_apply (r : Point d) : dilate R V r = R⁻¹ * V (R⁻¹ • r) := by simp [dilate]

theorem cellVolume_smul (hR : 0 < R) : cellVolume (R • e) = R ^ d * cellVolume e := by
  rw [cellVolume, cellVolume, ← abs_of_pos (pow_pos hR d), ← abs_mul]
  --> ⊢ |(Matrix.of fun k l => ((R • e) k).ofLp l).det| = |R ^ d * (Matrix.of fun k l => (e k).ofLp l).det|
  exact congrArg _ ((Matrix.det_smul (.of fun k l => e k l) R).trans (by simp))

/-- With `R` as the unit of length, `R ^ 2 H` is the kinetic energy plus `R` times the potential. A
bound for a stronger coupling `g` will do too, since that gives the kinetic energy less weight. -/
theorem GasAtLeast.smul (h : GasAtLeast e V g b) (he : 0 < cellVolume e) (hR : 0 < R) (le : R ≤ g) :
    GasAtLeast (R • e) (dilate R V) 1 (b / (g * R)) := fun δ hδ => by
  --> ⊢ ∀ᶠ (n : ℕ) in atTop, HasFloor (⇑(axes d (n ^ d))) (⇑(1 • jellium (backgroundCharge (R • e) n) (n ^ d) (dilate R V))) (↑n ^ d * (b / (g * R) - δ))
  have hg := hR.trans_le le
  --> hg : 0 < g
  have he' : 0 < cellVolume (R • e) := by rw [cellVolume_smul hR]; /-> ⊢ 0 < R ^ d * cellVolume e -/ positivity
  filter_upwards [h (g * R * δ) (by positivity)] with n ⟨v, floor⟩
  -- We stretch the drift by `R`, but divide it by `g`, which can only lessen its square.
  --> n : ℕ;  v : Fin (n ^ d) × Fin d → Obs (Config d (n ^ d)) ℝ
  --> floor : ∀ (x : Config d (n ^ d)), ↑n ^ d * (b - g * R * δ) ≤ (g • jellium (backgroundCharge e n) (n ^ d) V) x - (bohm (⇑(axes d (n ^ d))) v) x / 2
  refine ⟨fun a => g⁻¹ • Obs.pull (R⁻¹ • .id ℝ _) 0 (v a), fun x => ?_⟩
  --> x : Config d (n ^ d)
  --> ⊢ ↑n ^ d * (b / (g * R) - δ) ≤ … x - (bohm ⇑(axes d (n ^ d)) fun a => g⁻¹ • (Obs.pull (R⁻¹ • ContinuousLinearMap.id ℝ (Config d (n ^ d))) 0) (v a)) x / 2
  have energy : jellium (backgroundCharge (R • e) n) _ (dilate R V) x =
      R⁻¹ * jellium (backgroundCharge e n) _ V (R⁻¹ • x) := by
    rw [jellium_apply, jellium_apply, ← jelliumEnergy_const_mul]
    --> ⊢ jelliumEnergy (⇑(dilate R V)) (backgroundCharge (R • e) n) x = jelliumEnergy (fun r => R⁻¹ * V r) (backgroundCharge e n) (R⁻¹ • x)
    simp only [jelliumEnergy, pairEnergy, mutualEnergy, chargePotential, dilate_apply, smul_sub,
      integral_backgroundCharge he, integral_backgroundCharge he', Pi.smul_apply, Finset.smul_sum,
      smul_comm _ R (e _), inv_smul_smul₀ hR.ne']
  --> energy : (jellium (backgroundCharge (R • e) n) (n ^ d) (dilate R V)) x = R⁻¹ * (jellium (backgroundCharge e n) (n ^ d) V) (R⁻¹ • x)
  have drift : bohm (axes d _) (fun a => g⁻¹ • Obs.pull (R⁻¹ • .id ℝ _) 0 (v a)) x ≤
      (g * R)⁻¹ * bohm (axes d _) v (R⁻¹ • x) := by
    simp only [bohm_apply, Finset.mul_sum, Derivation.map_smul, Obs.deriv_pull]
    --> ⊢ ∑ x_1, ((g⁻¹ • … (∂[(R⁻¹ • ContinuousLinearMap.id ℝ (Config d (n ^ d))) ((axes d (n ^ d)) x_1)] (v x_1))) x + (g⁻¹ • (Obs.pull (R⁻¹ • ContinuousLinearMap.id ℝ (Config d (n ^ d))) 0) (v x_1)) x ^ 2) ≤ ∑ i, (g * R)⁻¹ * ((∂[(axes d (n ^ d)) i] (v i)) (R⁻¹ • x) + (v i) (R⁻¹ • x) ^ 2)
    gcongr with a
    --> a : Fin (n ^ d) × Fin d;  a✝ : a ∈ Finset.univ
    --> ⊢ (g⁻¹ • … (∂[… ((axes d (n ^ d)) a)] (v a))) x + (g⁻¹ • … (v a)) x ^ 2 ≤ (g * R)⁻¹ * ((∂[(axes d (n ^ d)) a] (v a)) (R⁻¹ • x) + (v a) (R⁻¹ • x) ^ 2)
    simp [Obs.deriv_apply]
    --> ⊢ g⁻¹ * (R⁻¹ * (fderiv ℝ (⇑(v a)) (R⁻¹ • x)) ((axes d (n ^ d)) a)) + (g⁻¹ * (v a) (R⁻¹ • x)) ^ 2 ≤ R⁻¹ * g⁻¹ * ((fderiv ℝ (⇑(v a)) (R⁻¹ • x)) ((axes d (n ^ d)) a) + (v a) (R⁻¹ • x) ^ 2)
    linear_combination g⁻¹ * v a (R⁻¹ • x) ^ 2 * inv_anti₀ hR le
  --> drift : (bohm ⇑(axes d (n ^ d)) fun a => g⁻¹ • (Obs.pull (R⁻¹ • ContinuousLinearMap.id ℝ (Config d (n ^ d))) 0) (v a)) x ≤ (g * R)⁻¹ * (bohm (⇑(axes d (n ^ d))) v) (R⁻¹ • x)
  have := floor (R⁻¹ • x)
  --> this : ↑n ^ d * (b - g * R * δ) ≤ (g • jellium (backgroundCharge e n) (n ^ d) V) (R⁻¹ • x) - (bohm (⇑(axes d (n ^ d))) v) (R⁻¹ • x) / 2
  rw [smul_apply, smul_eq_mul] at this
  --> this : ↑n ^ d * (b - g * R * δ) ≤ g * (jellium (backgroundCharge e n) (n ^ d) V) (R⁻¹ • x) - …
  grw [one_smul, energy, drift]
  --> ⊢ ↑n ^ d * (b / (g * R) - δ) ≤ R⁻¹ * (jellium (backgroundCharge e n) (n ^ d) V) (R⁻¹ • x) - (g * R)⁻¹ * (bohm (⇑(axes d (n ^ d))) v) (R⁻¹ • x) / 2
  field_simp at this ⊢
  --> this : ↑n ^ d * (b - g * R * δ) * 2 ≤ g * … ((1 / R) • x) * 2 - (bohm (⇑(axes d (n ^ d))) v) ((1 / R) • x)
  --> ⊢ ↑n ^ d * (b - g * R * δ) * 2 ≤ g * … ((1 / R) • x) * 2 - (bohm (⇑(axes d (n ^ d))) v) ((1 / R) • x)
  linarith

/-- The reduction, for a bound whose unit of length is `R` bohr. -/
theorem GasAtLeast.allStatesAtLeast_smul (h : GasAtLeast e V g b) (hd : 2 ≤ d)
    (he : 0 < cellVolume e) (soft : IsSoftening e V) (hR : 0 < R) (le : R ≤ g)
    (lt : a < (b / g - softeningCost e V) / R) : AllStatesAtLeast (R • e) a := by
  have core (r : Point d) : coulombKernel r - dilate R V r =
      R⁻¹ * (coulombKernel (R⁻¹ • r) - V (R⁻¹ • r)) := by
    simp [dilate_apply, coulombKernel, norm_smul, abs_of_pos hR]
    --> ⊢ ‖r‖⁻¹ - R⁻¹ * V (R⁻¹ • r) = R⁻¹ * (‖r‖⁻¹ * R - V (R⁻¹ • r))
    field
  refine (h.smul he hR le).allStatesAtLeast hd (by rw [cellVolume_smul hR]; positivity)
    (fun r hr => ?_) ?_ (lt.trans_eq ?_)
  --> r : Point d;  hr : r ≠ 0  ⊢ (dilate R V) r ≤ coulombKernel r
  · rw [← sub_nonneg, core]
    --> ⊢ 0 ≤ R⁻¹ * (coulombKernel (R⁻¹ • r) - V (R⁻¹ • r))
    exact mul_nonneg (by positivity) (sub_nonneg.2 (soft.le _ (by simp [hr, hR.ne'])))
  --> ⊢ Integrable (coulombKernel - ⇑(dilate R V)) volume
  · rw [Pi.sub_def, funext core]
    --> ⊢ Integrable (fun x => R⁻¹ * (coulombKernel (R⁻¹ • x) - V (R⁻¹ • x))) volume
    exact (soft.integrable.comp_smul (by positivity)).const_mul _
  --> ⊢ (b / g - softeningCost e ⇑V) / R = b / (g * R) - softeningCost (R • e) ⇑(dilate R V)
  · rw [softeningCost, softeningCost, funext core, integral_const_mul,
      Measure.integral_comp_inv_smul_of_nonneg _ (fun r => coulombKernel r - V r) hR.le,
      cellVolume_smul hR, finrank_euclideanSpace_fin, smul_eq_mul]
    --> ⊢ (b / g - (∫ (r : Point d), coulombKernel r - V r) / (2 * cellVolume e)) / R = b / (g * R) - R⁻¹ * (R ^ d * ∫ (x : Point d), coulombKernel x - V x ∂volume) / (2 * (R ^ d * cellVolume e))
    field

/-! ## The errors of the edge -/

variable {η η' : ∀ n : ℕ, Config d (n ^ d) → ℝ} {w : Point d → ℝ}

variable (e η) in
/-- The error `η` is `o(N)`, apart from a price `K` for each electron that is *stray*: outside the
background, or within `D` of its edge. -/
def IsEdgeError : Prop := ∀ δ > 0, ∀ᶠ D in atTop, ∃ K : ℝ, ∀ᶠ n : ℕ in atTop,
  ∀ x, η n x ≤ n ^ d * δ + K * strayCount (container e n) D x

theorem IsEdgeError.zero : IsEdgeError e fun _ _ => 0 := fun _ _ =>
  .of_forall fun _ => ⟨0, .of_forall fun _ _ => by positivity⟩

theorem IsEdgeError.add (h : IsEdgeError e η) (h' : IsEdgeError e η') :
    IsEdgeError e fun n x => η n x + η' n x := fun δ hδ => by
  --> ⊢ ∀ᶠ (D : ℝ) in atTop, ∃ K, ∀ᶠ (n : ℕ) in atTop, ∀ (x : Config d (n ^ d)), (fun n x => η n x + η' n x) n x ≤ ↑n ^ d * δ + K * ↑(strayCount (container e n) D x)
  filter_upwards [h _ (half_pos hδ), h' _ (half_pos hδ)] with D ⟨K, le⟩ ⟨K', le'⟩
  --> D K : ℝ
  --> le : ∀ᶠ (n : ℕ) in atTop, ∀ (x : Config d (n ^ d)), η n x ≤ ↑n ^ d * (δ / 2) + K * ↑(strayCount (container e n) D x)
  --> K' : ℝ
  --> le' : ∀ᶠ (n : ℕ) in atTop, ∀ (x : Config d (n ^ d)), η' n x ≤ ↑n ^ d * (δ / 2) + K' * ↑(strayCount (container e n) D x)
  --> ⊢ ∃ K, ∀ᶠ (n : ℕ) in atTop, ∀ (x : Config d (n ^ d)), η n x + η' n x ≤ …
  exact ⟨K + K', (le.and le').mono fun n h x => by linear_combination h.1 x + h.2 x⟩

theorem IsEdgeError.const_mul (h : IsEdgeError e η) (pos : 0 ≤ c) :
    IsEdgeError e fun n x => c * η n x := fun δ hδ => by
  --> ⊢ ∀ᶠ (D : ℝ) in atTop, ∃ K, ∀ᶠ (n : ℕ) in atTop, ∀ (x : Config d (n ^ d)), (fun n x => c * η n x) n x ≤ ↑n ^ d * δ + K * ↑(strayCount (container e n) D x)
  obtain ⟨ε, hε, small⟩ := exists_pos_mul_lt hδ c
  --> ε : ℝ;  hε : 0 < ε;  small : c * ε < δ
  filter_upwards [h ε hε] with D ⟨K, le⟩
  --> D K : ℝ
  --> le : ∀ᶠ (n : ℕ) in atTop, ∀ (x : Config d (n ^ d)), η n x ≤ ↑n ^ d * ε + K * ↑(strayCount (container e n) D x)
  --> ⊢ ∃ K, ∀ᶠ (n : ℕ) in atTop, ∀ (x : Config d (n ^ d)), c * η n x ≤ …
  exact ⟨c * K, le.mono fun n le x => by linear_combination c * le x + (n : ℝ) ^ d * small.le⟩

/-- For an integrable kernel, the background's energy is that of part of an infinite one. -/
theorem isEdgeError_mutualEnergy (he : 0 < cellVolume e) (int : Integrable w) :
    IsEdgeError e fun n _ => letI ν := backgroundCharge e n
      |mutualEnergy w ν ν - n ^ d * ((∫ r, w r) / cellVolume e)| := fun _ hδ =>
  .of_forall fun _ => ⟨0, (eventually_abs_mutualEnergy_sub_le he int hδ).mono fun _ h _ => by
    --> ⊢ (fun n x => |mutualEnergy w (backgroundCharge e n) (backgroundCharge e n) - ↑n ^ d * ((∫ (r : Point d), w r) / cellVolume e)|) x✝¹ x✝ ≤ ↑x✝¹ ^ d * x✝³ + 0 * ↑(strayCount (container e x✝¹) x✝² x✝)
    simpa [div_eq_inv_mul, mul_comm] using h⟩

/-- The electrons feel an integrable kernel as if the background were infinite. -/
theorem isEdgeError_chargePotential (int : Integrable w) : IsEdgeError e fun n x =>
    ∑ i, (chargePotential w (backgroundCharge e n) (x i) - (∫ r, w r) / cellVolume e) ^ 4 := by
  intro δ hδ
  --> δ : ℝ;  hδ : δ > 0
  --> ⊢ ∀ᶠ (D : ℝ) in atTop, ∃ K, ∀ᶠ (n : ℕ) in atTop, ∀ (x : Config d (n ^ d)), (fun n x => …) n x ≤ ↑n ^ d * δ + K * ↑(strayCount (container e n) D x)
  have hρ : 0 ≤ (cellVolume e)⁻¹ := inv_nonneg.2 (abs_nonneg _)
  filter_upwards [eventually_chargePotential_inside hρ int (show 0 < √√δ by positivity)]
    with D inside
  --> D : ℝ
  --> inside : ∀ (S : Set (Point d)) (r : Point d), MeasurableSet S → Metric.ball r D ⊆ S → |chargePotential w (uniformCharge (cellVolume e)⁻¹ S) r - (cellVolume e)⁻¹ * ∫ (u : Point d), w u| ≤ √√δ
  --> ⊢ ∃ K, ∀ᶠ (n : ℕ) in atTop, ∀ (x : Config d (n ^ d)), … ≤ …
  refine ⟨((cellVolume e)⁻¹ * ∫ r, |w r|) ^ 4, .of_forall fun n x => ?_⟩
  --> n : ℕ;  x : Config d (n ^ d)
  --> ⊢ … ≤ ↑n ^ d * δ + ((cellVolume e)⁻¹ * ∫ (r : Point d), |w r|) ^ 4 * ↑(strayCount (container e n) D x)
  have hΛ := (isCompact_container e n).measurableSet
  --> hΛ : MeasurableSet (container e n)
  rw [← Nat.cast_pow]
  --> ⊢ … ≤ ↑(n ^ d) * δ + …
  refine le_trans ?_ <| sum_le_strayCount (φ := fun r =>
    |chargePotential w (backgroundCharge e n) r - (cellVolume e)⁻¹ * ∫ r, w r| ^ 4)
    (fun r hr => ?_) (fun r _ => ?_) x
  --> ⊢ … ≤ ∑ i, |chargePotential w (backgroundCharge e n) (x i) - (cellVolume e)⁻¹ * ∫ (r : Point d), w r| ^ 4
  · simp [div_eq_inv_mul, pow_abs_two_mul (n := 2)]
  --> r : Point d;  hr : Metric.ball r D ⊆ container e n
  --> ⊢ |chargePotential w (backgroundCharge e n) r - (cellVolume e)⁻¹ * ∫ (r : Point d), w r| ^ 4 ≤ δ
  · grw [inside _ r hΛ hr, pow_mul _ 2 2, Real.sq_sqrt (by positivity), Real.sq_sqrt hδ.le]
  --> r : Point d;  x✝ : ¬Metric.ball r D ⊆ container e n
  --> ⊢ |chargePotential w (backgroundCharge e n) r - (cellVolume e)⁻¹ * ∫ (r : Point d), w r| ^ 4 ≤ δ + …
  · grw [abs_chargePotential_sub hρ int hΛ, abs_chargePotential_le hρ int]
    --> ⊢ ((cellVolume e)⁻¹ * ∫ (u : Point d), |w u|) ^ 4 ≤ δ + ((cellVolume e)⁻¹ * ∫ (r : Point d), |w r|) ^ 4
    linarith

end Jellium.Ground

end Ground.Sample

section Ground.Theorem

/-! # The theorem behind the lower bound

This is the theorem of the paper's section 2, for any dimension `d ≥ 2`, cell and softened
interaction. It mentions no data. All that follows it in the lower bound only shows that the data
are a certificate in its sense.

The paper lists eight rules, and writes what is left of the energy as a sum of positive forms. But
only its rules 1, 2 and 5 use the ground state, and they are `IsRule`. Its definitions, waves, stars
and Schwarz's inequality hold at every configuration, as does the positivity of its forms. So here
they are just ways to prove the inequality in `HasCertificate`, and any other way would do.

If you have skipped the last few sections, this is all that you need from them:

* `jellium (backgroundCharge e n) N V` is the potential energy of `N` electrons and of a background
  with `n` cells along each edge, if all their charges interact through `V`.
* `IsSoftening e V` says that `V` lies below `1 / r`, but keeps its tail. In particular it is
  *confining*: the background holds almost all the electrons.
* `IsEdgeError` says that an error is `o(N)`, apart from a price for each electron that strays.
* `GasAtLeast` is a lower bound for the softened gas, and `AllStatesAtLeast` for the true one. -/

open Filter

namespace Jellium.Ground

variable {d : ℕ}

/-- The gas with the cell `e` and the interaction `g V` has a *certificate* for `μ` if, in large
samples of `N` electrons, and whatever the drift `v` and the positions `x`,

  `|v|² / 2 + W + rules ≥ N μ - (an error of the edge)`. -/
def HasCertificate (e : Fin d → Point d) (V : Obs (Point d) ℝ) (g μ : ℝ) : Prop :=
  ∃ error, IsEdgeError e error ∧ ∀ᶠ n : ℕ in atTop,
    letI W := g • jellium (backgroundCharge e n) (n ^ d) V
    ∀ v, IsCurlFree (axes d (n ^ d)) v → ∃ rules, IsRule (axes d (n ^ d)) W v rules ∧
      ∀ x, n ^ d * μ - error n x ≤ (∑ a, v a x ^ 2) / 2 + W x + rules x

variable {e : Fin d → Point d} {V : Obs (Point d) ℝ} {a g μ R : ℝ}

/-- **The edge does not matter.** The background's well grows deeper with the sample. So any small
fraction `θ` of the energy pays for all the stray electrons, and leaves a certificate without an
error. -/
theorem HasCertificate.gasAtLeast (h : HasCertificate e V g μ) (confining : IsConfining e V)
    (hg : 0 < g) : GasAtLeast e V g μ := fun δ hδ => by
  --> ⊢ ∀ᶠ (n : ℕ) in atTop, HasFloor (⇑(axes d (n ^ d))) (⇑(g • jellium (backgroundCharge e n) (n ^ d) V)) (↑n ^ d * (μ - δ))
  obtain ⟨error, edge, certificate⟩ := h
  --> error : (n : ℕ) → Config d (n ^ d) → ℝ;  edge : IsEdgeError e error
  --> certificate : ∀ᶠ (n : ℕ) in atTop, ∀ (v : Fin (n ^ d) × Fin d → Obs (Config d (n ^ d)) ℝ), IsCurlFree (⇑(axes d (n ^ d))) v → ∃ rules, IsRule (⇑(axes d (n ^ d))) (g • jellium (backgroundCharge e n) (n ^ d) V) v rules ∧ ∀ (x : Config d (n ^ d)), ↑n ^ d * μ - error n x ≤ (∑ a, (v a) x ^ 2) / 2 + (g • jellium (backgroundCharge e n) (n ^ d) V) x + rules x
  obtain ⟨C, well⟩ := confining
  --> C : ℝ
  --> well : ∀ (D K : ℝ), ∀ᶠ (n : ℕ) in atTop, ∀ (x : Config d (n ^ d)), K * ↑(strayCount (container e n) D x) - C * ↑n ^ d ≤ jelliumEnergy (⇑V) (backgroundCharge e n) x
  obtain ⟨θ, hθ, small⟩ := exists_pos_mul_lt (half_pos hδ) (g * C + μ - δ)
  --> θ : ℝ;  hθ : 0 < θ;  small : (g * C + μ - δ) * θ < δ / 2
  obtain ⟨D, K, price⟩ := (edge _ (half_pos hδ)).exists
  --> D K : ℝ
  --> price : ∀ᶠ (n : ℕ) in atTop, ∀ (x : Config d (n ^ d)), error n x ≤ ↑n ^ d * (δ / 2) + K * ↑(strayCount (container e n) D x)
  filter_upwards [certificate, price, well D (K / (θ * g))] with n certificate price well
  --> n : ℕ
  --> certificate : ∀ (v : Fin (n ^ d) × Fin d → Obs (Config d (n ^ d)) ℝ), IsCurlFree (⇑(axes d (n ^ d))) v → ∃ rules, IsRule (⇑(axes d (n ^ d))) (g • jellium (backgroundCharge e n) (n ^ d) V) v rules ∧ ∀ (x : Config d (n ^ d)), ↑n ^ d * μ - error n x ≤ (∑ a, (v a) x ^ 2) / 2 + (g • jellium (backgroundCharge e n) (n ^ d) V) x + rules x
  --> price : ∀ (x : Config d (n ^ d)), error n x ≤ ↑n ^ d * (δ / 2) + K * ↑(strayCount (container e n) D x)
  --> well : ∀ (x : Config d (n ^ d)), K / (θ * g) * ↑(strayCount (container e n) D x) - C * ↑n ^ d ≤ …
  refine hasFloor_of_certificate fun v curl => ?_
  --> v : Fin (n ^ d) × Fin d → Obs (Config d (n ^ d)) ℝ;  curl : IsCurlFree (⇑(axes d (n ^ d))) v
  --> ⊢ ∃ R, IsRule (⇑(axes d (n ^ d))) … v R ∧ ∀ (x : Config d (n ^ d)), ↑n ^ d * (μ - δ) ≤ (∑ i, (v i) x ^ 2) / 2 + (g • jellium (backgroundCharge e n) (n ^ d) V) x + R x
  obtain ⟨rules, valid, le⟩ := certificate v curl
  --> rules : Obs (Config d (n ^ d)) ℝ
  --> valid : IsRule (⇑(axes d (n ^ d))) (g • jellium (backgroundCharge e n) (n ^ d) V) v rules
  --> le : ∀ (x : Config d (n ^ d)), ↑n ^ d * μ - error n x ≤ (∑ a, (v a) x ^ 2) / 2 + (g • jellium (backgroundCharge e n) (n ^ d) V) x + rules x
  refine ⟨(1 + θ)⁻¹ • rules, valid.smul (by positivity), fun x => ?_⟩
  --> x : Config d (n ^ d)  ⊢ ↑n ^ d * (μ - δ) ≤ … + ((1 + θ)⁻¹ • rules) x
  have kinetic : 0 ≤ (∑ a, v a x ^ 2) / 2 := by positivity
  simp only [smul_apply, smul_eq_mul, jellium_apply] at le ⊢
  --> le : ∀ (x : Config d (n ^ d)), ↑n ^ d * μ - error n x ≤ (∑ a, (v a) x ^ 2) / 2 + g * jelliumEnergy (⇑V) (backgroundCharge e n) x + rules x
  --> ⊢ ↑n ^ d * (μ - δ) ≤ (∑ i, (v i) x ^ 2) / 2 + g * jelliumEnergy (⇑V) (backgroundCharge e n) x + (1 + θ)⁻¹ * rules x
  refine le_of_mul_le_mul_left (a := 1 + θ) ?_ (by positivity)
  --> ⊢ (1 + θ) * (↑n ^ d * (μ - δ)) ≤ (1 + θ) * (… + (1 + θ)⁻¹ * rules x)
  linear_combination (norm := exact le_of_eq (by field))
    le x + price x + θ * g * well x + θ * kinetic + (n : ℝ) ^ d * small.le

/-- **The theorem.** A certificate for `μ` shows that the electron gas has an energy of at least
`μ - δ` per electron, whatever their statistics, where `δ` is the cost of softening `1 / r`.

That is the case `R = g = 1`. In general the certificate's unit of length is `R` bohr, and it may be
made for any coupling `g ≥ R`. So it also serves every higher density. -/
theorem HasCertificate.allStatesAtLeast (h : HasCertificate e V g μ) (hd : 2 ≤ d)
    (he : 0 < cellVolume e) (soft : IsSoftening e V) (hR : 0 < R) (le : R ≤ g)
    (lt : a < (μ / g - softeningCost e V) / R) : AllStatesAtLeast (R • e) a :=
  (h.gasAtLeast soft.confining (hR.trans_le le)).allStatesAtLeast_smul hd he soft hR le lt

end Jellium.Ground

end Ground.Theorem

section Ground.Family

/-! # Integrating certificates

The next section has one small certificate for each wave vector, and integrates them. A mean need
not come from a measure, so we can't exchange it with that integral. Instead we integrate the
inequalities at each configuration, and check that their terms of zero mean still have that form. A
first reading needs only the statement of the last theorem. -/

open Filter Finset MeasureTheory

namespace Jellium.Ground

open Obs

variable {α ι E : Type*} [NormedAddCommGroup E] [NormedSpace ℝ E] {f g : α → Obs E ℝ} {w : α → ℝ}

theorem isTame_of_abs_le {C : ℝ} (le : ∀ a, |w a| ≤ C) : IsTame fun a (_ : E) => w a
  | 0 => ⟨C, fun a _ => le a⟩
  | k + 1 => (isTame_of_abs_le le k).succ (fun _ => hasFDerivAt_const _) fun _ => .const k 0

variable [MeasurableSpace α] {μ : Measure α}

/-- The observables `f a` depend measurably on `a`, and share the bounds on their derivatives. -/
structure IsFamily (f : α → Obs E ℝ) : Prop where
  isTame : IsTame fun a => ⇑(f a)
  measurable (x : E) : Measurable (f · x)

namespace IsFamily

theorem const (f : Obs E ℝ) : IsFamily fun _ : α => f := ⟨f.isTame α, fun _ => measurable_const⟩

theorem add (hf : IsFamily f) (hg : IsFamily g) : IsFamily fun a => f a + g a :=
  ⟨fun k => (hf.1 k).add (hg.1 k), fun x => (hf.2 x).add (hg.2 x)⟩

theorem sub (hf : IsFamily f) (hg : IsFamily g) : IsFamily fun a => f a - g a :=
  ⟨fun k => (hf.1 k).sub (hg.1 k), fun x => (hf.2 x).sub (hg.2 x)⟩

theorem mul (hf : IsFamily f) (hg : IsFamily g) : IsFamily fun a => f a * g a :=
  ⟨fun k => (hf.1 k).mul (hg.1 k), fun x => (hf.2 x).mul (hg.2 x)⟩

theorem smul (hf : IsFamily f) (hw : Measurable w) {C : ℝ} (le : ∀ a, |w a| ≤ C) :
    IsFamily fun a => w a • f a :=
  ⟨fun k => (isTame_of_abs_le le k).mul (hf.1 k), fun x => hw.mul (hf.2 x)⟩

protected theorem sum [Fintype ι] {f : ι → α → Obs E ℝ} (h : ∀ i, IsFamily (f i)) :
    IsFamily fun a => ∑ i, f i a :=
  sum_fn _ f ▸ sum_induction f IsFamily (fun _ _ => add) (const 0) fun i _ => h i

protected theorem deriv (h : IsFamily f) (y : E) : IsFamily fun a => ∂[y] (f a) :=
  ⟨h.1.deriv y, fun x => measurable_of_tendsto_metrizable' atTop
    (fun c : ℝ => ((h.2 _).sub (h.2 x)).const_mul c)
    (tendsto_pi_nhds.2 fun a => ((f a).differentiable x).hasFDerivAt.lim_real y)⟩

theorem integrable (h : IsFamily f) (hw : Integrable w μ) (x : E) :
    Integrable (fun a => w a * f a x) μ :=
  hw.mul_bdd (h.2 x).aestronglyMeasurable (.of_forall fun a => (h.1 0).choose_spec a x)

variable [FiniteDimensional ℝ E]

/-- We may differentiate under the integral sign. -/
theorem hasFDerivAt_integral (h : IsFamily f) (hw : Integrable w μ) (x : E) :
    ∃ D : E →L[ℝ] ℝ, HasFDerivAt (fun x => ∫ a, w a * f a x ∂μ) D x ∧
      ∀ y, D y = ∫ a, w a * ∂[y] (f a) x ∂μ := by
  obtain ⟨C, le⟩ := h.1.norm_fderiv_le
  --> C : ℝ;  le : ∀ (a : α) (x : E), ‖fderiv ℝ (⇑(f a)) x‖ ≤ C
  have measurable : Measurable fun a => fderiv ℝ (f a) x := by
    let b := Module.finBasis ℝ E
    have build : Continuous (b.constrL (F := ℝ)) := continuous_clm_apply.2 fun y => by
      --> y : E  ⊢ Continuous fun x => (b.constrL x) y
      simp only [b.constrL_apply]
      --> ⊢ Continuous fun x => ∑ i, b.equivFun y i • x i
      fun_prop
    convert build.measurable.comp (measurable_pi_iff.2 fun i => (h.deriv (b i)).2 x) with a
    --> a : α  ⊢ fderiv ℝ (⇑(f a)) x = (b.constrL ∘ fun x_1 i => (∂[b i] (f x_1)) x) a
    exact ContinuousLinearMap.coe_injective (b.constr_self ℝ _).symm
  have int : Integrable (fun a => w a • fderiv ℝ (f a) x) μ :=
    hw.smul_bdd C measurable.aestronglyMeasurable (.of_forall (le · x))
  exact ⟨_, hasFDerivAt_integral_of_dominated_of_fderiv_le (F' := fun x a => w a • fderiv ℝ (f a) x)
    univ_mem (.of_forall fun x => (h.integrable hw x).1) (h.integrable hw x) int.1
    (.of_forall fun a x _ => by grw [norm_smul, le]) (hw.norm.mul_const C)
    (.of_forall fun a x _ => ((f a).differentiable x).hasFDerivAt.const_mul _),
    ContinuousLinearMap.integral_apply int⟩

/-- The integral of a family is an observable. -/
theorem exists_integral (h : IsFamily f) (hw : Integrable w μ) : ∃ F : Obs E ℝ, ∀ x,
    F x = ∫ a, w a * f a x ∂μ ∧ ∀ y, ∂[y] F x = ∫ a, w a * ∂[y] (f a) x ∂μ := by
  refine ⟨⟨fun x => ∫ a, w a * f a x ∂μ, fun k => ?_⟩, fun x => ⟨rfl, fun y => ?_⟩⟩
  --> k : ℕ  ⊢ IsTameTo k fun x x_1 => ∫ (a : α), w a * (f a) x_1 ∂μ
  · induction k generalizing f with
    | zero =>
      --> ⊢ IsTameTo 0 fun x x_1 => ∫ (a : α), w a * (f a) x_1 ∂μ
      obtain ⟨C, le⟩ := h.1 0
      --> C : ℝ;  le : ∀ (a : α) (x : E), ‖(fun a => ⇑(f a)) a x‖ ≤ C
      exact ⟨_, fun _ x => norm_integral_le_of_norm_le (hw.norm.mul_const C) <|
        .of_forall fun a => norm_mul_le_of_le le_rfl (le a x)⟩
    | succ k ih =>
      --> ih : ∀ {f : α → Obs E ℝ}, IsFamily f → IsTameTo k fun x x_1 => ∫ (a : α), w a * (f a) x_1 ∂μ
      --> ⊢ IsTameTo (k + 1) fun x x_1 => ∫ (a : α), w a * (f a) x_1 ∂μ
      choose D deriv eq using h.hasFDerivAt_integral hw
      --> D : E → E →L[ℝ] ℝ;  deriv : ∀ (x : E), HasFDerivAt (fun x => ∫ (a : α), w a * (f a) x ∂μ) (D x) x
      --> eq : ∀ (x y : E), (D x) y = ∫ (a : α), w a * (∂[y] (f a)) x ∂μ
      exact (ih h).succ (fun _ => deriv) fun y => by simpa only [eq] using ih (h.deriv y)
  --> x y : E  ⊢ (∂[y] ⟨fun x => ∫ (a : α), w a * (f a) x ∂μ, ⋯⟩) x = ∫ (a : α), w a * (∂[y] (f a)) x ∂μ
  · obtain ⟨D, deriv, eq⟩ := h.hasFDerivAt_integral hw x
    --> D : E →L[ℝ] ℝ;  deriv : HasFDerivAt (fun x => ∫ (a : α), w a * (f a) x ∂μ) D x
    --> eq : ∀ (y : E), D y = ∫ (a : α), w a * (∂[y] (f a)) x ∂μ
    exact congr($(deriv.fderiv) y).trans (eq y)

end IsFamily

variable [Fintype ι] {u : ι → E} (S : Ensemble u) {P : α → ι → Obs E ℝ}

theorem Ensemble.isFamily_outflow (h : ∀ i, IsFamily (P · i)) : IsFamily fun a => S.outflow (P a) :=
  .sum fun i => ((h i).deriv _).add (.mul (.const _) (h i))

/-- **Certificates can be integrated.** An outflow has the mean zero, and so does an integral of
outflows. -/
theorem Ensemble.mean_nonneg_of_integral [FiniteDimensional ℝ E] (h : ∀ i, IsFamily (P · i))
    (hw : Integrable w μ) {Y : Obs E ℝ} (le : ∀ x, 0 ≤ Y x + ∫ a, w a * S.outflow (P a) x ∂μ) :
    0 ≤ S.mean Y := by
  choose F value deriv using fun i => (h i).exists_integral hw
  --> F : ι → Obs E ℝ;  value : ∀ (i : ι) (x : E), (F i) x = ∫ (a : α), w a * (P a i) x ∂μ
  --> deriv : ∀ (i : ι) (x y : E), (∂[y] (F i)) x = ∫ (a : α), w a * (∂[y] (P a i)) x ∂μ
  have zero : S.mean (S.outflow F) = 0 := by simpa using S.mean_mul_outflow 1 F
  rw [← add_zero (S.mean Y), ← congrArg (S.mean Y + ·) zero, ← map_add]
  --> ⊢ 0 ≤ S.mean (Y + S.outflow F)
  refine S.le_mean fun x => (le x).trans_eq ?_
  --> x : E  ⊢ Y x + ∫ (a : α), w a * (S.outflow (P a)) x ∂μ = (Y + S.outflow F) x
  have int (i) := (h i).integrable hw x
  --> int : ∀ (i : ι), Integrable (fun a => w a * (P a i) x) μ
  have int' (i) := ((h i).deriv (u i)).integrable hw x
  --> int' : ∀ (i : ι), Integrable (fun a => w a * (∂[u i] (P a i)) x) μ
  simp (disch := intros; fun_prop) [outflow, mul_sum, mul_add, mul_left_comm (w _), value, deriv,
    integral_finsetSum, integral_add, integral_const_mul]

end Jellium.Ground

end Ground.Family

section Ground.FirstBound

/-! # A first certificate for the gas

This is the paper's first certificate, in any dimension. It is short enough to read, and it has the
pattern of the large one: kernels must be positive at each wave vector, and at each distance.

1. Each density wave must fluctuate, by Cramér and Rao's bound. Adding these up bounds the
   long-range energy by a linear function of `A`, the matrix of derivatives of the drift.
2. The kinetic energy is linear in `A` too.
3. The sum rule supplies the squares of the entries of `A`. We complete them one by one, and the
   short-range repulsion of each pair pays for that.

Nothing later depends on this section. -/

open Finset MeasureTheory Real
open scoped RealInnerProductSpace

namespace Jellium.Ground

open Obs

namespace Ensemble

variable {ι E : Type*} [NormedAddCommGroup E] [NormedSpace ℝ E] [Fintype ι] {u : ι → E}
  (S : Ensemble u) (q : Obs E ℝ) (X : ι → Obs E ℝ)

/-- What Cramér and Rao's bound integrates by parts. -/
noncomputable def flux (j : ι) : Obs E ℝ := (2 * q + S.outflow X) * X j - ∑ i, X i * ∂[u i] (X j)

theorem isFamily_flux {α : Type*} [MeasurableSpace α] {q : α → Obs E ℝ} {X : α → ι → Obs E ℝ}
    (hq : IsFamily q) (hX : ∀ i, IsFamily (X · i)) (j : ι) :
    IsFamily fun a => S.flux (q a) (X a) j :=
  .sub (.mul (.add (.mul (.const 2) hq) (S.isFamily_outflow hX)) (hX j))
    (.sum fun i => (hX i).mul ((hX j).deriv _))

theorem outflow_add (Y : ι → Obs E ℝ) : S.outflow (X + Y) = S.outflow X + S.outflow Y := by
  simp only [outflow, ← sum_add_distrib, Pi.add_apply, map_add, mul_add, add_add_add_comm]

/-- Cramér and Rao's bound as an identity, which holds at each configuration. -/
theorem sq_add_outflow [FiniteDimensional ℝ E] :
    (q + S.outflow X) ^ 2 = q ^ 2 - 2 * ∑ i, ∂[u i] q * X i +
      ∑ i, ∑ j, (∂[u i] (X j) * ∂[u j] (X i) - 2 * X i * ∂[u i] (S.drift j) * X j) +
        S.outflow (S.flux q X) := by
  have each (j) : ∂[u j] (S.flux q X j) + 2 * S.drift j * S.flux q X j =
      (2 * q + S.outflow X) * (∂[u j] (X j) + 2 * S.drift j * X j) + 2 * (∂[u j] q * X j) +
        (X j * ∂[u j] (S.outflow X) -
          ∑ i, (∂[u j] (X i * ∂[u i] (X j)) + 2 * S.drift j * (X i * ∂[u i] (X j)))) := by
    rw [sum_add_distrib, ← map_sum, ← mul_sum]
    --> ⊢ … = … + (X j * ∂[u j] (S.outflow X) - (∂[u j] (∑ x, X x * ∂[u x] (X j)) + 2 * S.drift j * ∑ i, X i * ∂[u i] (X j)))
    simp only [flux, map_sub, map_add, Derivation.leibniz, Obs.deriv_ofNat, smul_eq_mul]
    --> ⊢ (2 * q + S.outflow X) * ∂[u j] (X j) + X j * (2 * ∂[u j] q + q * 0 + ∂[u j] (S.outflow X)) - ∂[u j] (∑ i, X i * ∂[u i] (X j)) + 2 * S.drift j * ((2 * q + S.outflow X) * X j - ∑ i, X i * ∂[u i] (X j)) = … + (X j * ∂[u j] (S.outflow X) - (∂[u j] (∑ x, X x * ∂[u x] (X j)) + 2 * S.drift j * ∑ x, X x * ∂[u x] (X j)))
    ring
  have rest : ∑ j, ∑ i, (∂[u j] (X i * ∂[u i] (X j)) + 2 * S.drift j * (X i * ∂[u i] (X j))) =
      ∑ i, X i * ∂[u i] (S.outflow X) +
        ∑ i, ∑ j, (∂[u i] (X j) * ∂[u j] (X i) - 2 * X i * ∂[u i] (S.drift j) * X j) := by
    rw [sum_comm]
    --> ⊢ ∑ y, ∑ x, (∂[u x] (X y * ∂[u y] (X x)) + 2 * S.drift x * (X y * ∂[u y] (X x))) = …
    simp only [outflow, map_sum, mul_sum, ← sum_add_distrib]
    --> ⊢ … = ∑ x, ∑ x_1, (X x * ∂[u x] (∂[u x_1] (X x_1) + 2 * S.drift x_1 * X x_1) + (∂[u x] (X x_1) * ∂[u x_1] (X x) - 2 * X x * ∂[u x] (S.drift x_1) * X x_1))
    congr! 2 with i _ j
    --> i : ι;  a✝¹ : i ∈ univ;  j : ι;  a✝ : j ∈ univ
    --> ⊢ ∂[u j] (X i * ∂[u i] (X j)) + 2 * S.drift j * (X i * ∂[u i] (X j)) = X i * ∂[u i] (∂[u j] (X j) + 2 * S.drift j * X j) + (∂[u i] (X j) * ∂[u j] (X i) - 2 * X i * ∂[u i] (S.drift j) * X j)
    simp only [map_add, Derivation.leibniz, Obs.deriv_ofNat, smul_eq_mul, deriv_comm (y := u j)]
    --> ⊢ X i * ∂[u i] (∂[u j] (X j)) + ∂[u i] (X j) * ∂[u j] (X i) + … = X i * (∂[u i] (∂[u j] (X j)) + (2 * S.drift j * ∂[u i] (X j) + X j * (2 * ∂[u i] (S.drift j) + S.drift j * 0))) + …
    ring
  rw [outflow.eq_1 S (S.flux q X), sum_congr rfl fun j _ => each j, sum_add_distrib,
    sum_add_distrib, sum_sub_distrib, rest, ← mul_sum, ← mul_sum, ← outflow]
  --> ⊢ (q + S.outflow X) ^ 2 = … + ((2 * q + S.outflow X) * S.outflow X + 2 * ∑ i, ∂[u i] q * X i + (∑ x, X x * ∂[u x] (S.outflow X) - (∑ i, X i * ∂[u i] (S.outflow X) + ∑ i, ∑ j, (∂[u i] (X j) * ∂[u j] (X i) - 2 * X i * ∂[u i] (S.drift j) * X j))))
  ring

end Ensemble

/-! ## One density wave -/

variable {α : Type*} {d N : ℕ} (S : Ensemble (axes d N)) (k ξ : Point d) (θ : ℝ) (j : Fin N)
  (x : Config d N)

theorem hasFDerivAt_sine : HasFDerivAt (fun x : Config d N => sin (⟪k, x j⟫ + θ))
    (sin (⟪k, x j⟫ + (θ + π / 2)) • innerSL ℝ k ∘L .proj j) x := by
  rw [← add_assoc, sin_add_pi_div_two]
  --> ⊢ HasFDerivAt (fun x => sin (⟪k, x j⟫ + θ)) (cos (⟪k, x j⟫ + θ) • …) x
  exact ((innerSL ℝ k ∘L .proj (φ := fun _ => Point d) j).hasFDerivAt.add_const θ).sin

theorem isTame_sine {k : α → Point d} {K : ℝ} (le : ∀ a, ‖k a‖ ≤ K) :
    IsTame fun a (x : Config d N) => sin (⟪k a, x j⟫ + θ) := fun n => by
  --> ⊢ IsTameTo n fun a x => sin (⟪k a, x j⟫ + θ)
  induction n generalizing θ with
  --> ⊢ IsTameTo 0 fun a x => sin (⟪k a, x j⟫ + θ)
  | zero => exact ⟨1, fun _ _ => abs_sin_le_one _⟩
  | succ n ih =>
    --> ih : ∀ (θ : ℝ), IsTameTo n fun a x => sin (⟪k a, x j⟫ + θ)
    --> ⊢ IsTameTo (n + 1) fun a x => sin (⟪k a, x j⟫ + θ)
    exact (ih θ).succ (fun a => hasFDerivAt_sine (k a) θ j) fun y => (ih _).mul <|
      isTame_of_abs_le (w := (⟪k ·, y j⟫)) (fun a => by grw [abs_real_inner_le_norm, le]) n

/-- A wave with the vector `k` and the phase `θ`, at the position of particle `j`. -/
noncomputable def sine : Obs (Config d N) ℝ :=
  ⟨_, isTame_sine (k := fun _ => k) θ j fun _ => le_rfl⟩

theorem sine_apply : sine k θ j x = sin (⟪k, x j⟫ + θ) := rfl

theorem deriv_sine (a : Fin N × Fin d) :
    ∂[axes d N a] (sine k θ j) x = if j = a.1 then k a.2 * cos (⟪k, x j⟫ + θ) else 0 := by
  refine congr($((hasFDerivAt_sine k θ j x).fderiv) (axes d N a)).trans ?_
  --> ⊢ (sin (⟪k, x j⟫ + (θ + π / 2)) • (innerSL ℝ) k ∘SL ContinuousLinearMap.proj j) ((axes d N) a) = …
  split_ifs <;> simp [*, axes_apply a.1, ← add_assoc, sin_add_pi_div_two, mul_comm,
    EuclideanSpace.inner_single_right]

/-- The matrix `A`. Its indices are pairs of a particle and an axis. -/
noncomputable abbrev Ensemble.hessian (a b : Fin N × Fin d) : Obs (Config d N) ℝ :=
  ∂[axes d N a] (S.drift b)

/-- The coordinate `q`: a density wave, less any constant `c`. -/
noncomputable def densityWave (c : ℝ) : Obs (Config d N) ℝ := ∑ j, sine k θ j - c • 1

/-- The flow `X`: a wave of displacements along `ξ`, with the phase that changes `q` most. -/
noncomputable def soundWave (a : Fin N × Fin d) : Obs (Config d N) ℝ :=
  ξ a.2 • sine k (θ + π / 2) a.1

theorem soundWave_apply (a : Fin N × Fin d) :
    soundWave k ξ θ a x = ξ a.2 * cos (⟪k, x a.1⟫ + θ) := by
  rw [← sin_add_pi_div_two, add_assoc]
  --> ⊢ (soundWave k ξ θ a) x = ξ.ofLp a.2 * sin (⟪k, x a.1⟫ + (θ + π / 2))
  rfl

/-- The rate at which the sound wave changes the density wave. -/
theorem sum_deriv_densityWave (c : ℝ) :
    ∑ a, ∂[axes d N a] (densityWave k θ c) x * soundWave k ξ θ a x =
      ⟪k, ξ⟫ * ∑ j, cos (⟪k, x j⟫ + θ) ^ 2 := by
  rw [PiLp.inner_apply k ξ, sum_mul_sum, Fintype.sum_prod_type_right]
  --> ⊢ ∑ y, ∑ x_1, (∂[(axes d N) (x_1, y)] (densityWave k θ c)) x * (soundWave k ξ θ (x_1, y)) x = ∑ i, ∑ j, ⟪k.ofLp i, ξ.ofLp i⟫ * cos (⟪k, x j⟫ + θ) ^ 2
  congr! 2
  --> x✝¹ : Fin d;  a✝¹ : x✝¹ ∈ univ;  x✝ : Fin N;  a✝ : x✝ ∈ univ
  --> ⊢ (∂[(axes d N) (x✝, x✝¹)] (densityWave k θ c)) x * (soundWave k ξ θ (x✝, x✝¹)) x = ⟪k.ofLp x✝¹, ξ.ofLp x✝¹⟫ * cos (⟪k, x x✝⟫ + θ) ^ 2
  simp [densityWave, soundWave_apply, deriv_sine, -axes_apply]
  --> ⊢ k.ofLp x✝¹ * cos (⟪k, x x✝⟫ + θ) * (ξ.ofLp x✝¹ * cos (⟪k, x x✝⟫ + θ)) = ξ.ofLp x✝¹ * k.ofLp x✝¹ * cos (⟪k, x x✝⟫ + θ) ^ 2
  ring

/-- The trace of the square of the sound wave's strain. -/
theorem sum_deriv_soundWave :
    ∑ a, ∑ b, ∂[axes d N a] (soundWave k ξ θ b) x * ∂[axes d N b] (soundWave k ξ θ a) x =
      ⟪k, ξ⟫ ^ 2 * ∑ j, sin (⟪k, x j⟫ + θ) ^ 2 := by
  rw [sq, mul_assoc, mul_sum, PiLp.inner_apply k ξ, sum_mul_sum]
  --> ⊢ … = ∑ i, ∑ j, ⟪k.ofLp i, ξ.ofLp i⟫ * ((∑ i, ⟪k.ofLp i, ξ.ofLp i⟫) * sin (⟪k, x j⟫ + θ) ^ 2)
  simp only [Fintype.sum_prod_type_right, sum_mul, mul_sum]
  --> ⊢ ∑ y, ∑ x_1, ∑ y_1, ∑ x_2, (∂[(axes d N) (x_1, y)] (soundWave k ξ θ (x_2, y_1))) x * (∂[(axes d N) (x_2, y_1)] (soundWave k ξ θ (x_1, y))) x = ∑ x_1, ∑ x_2, ∑ i, ⟪k.ofLp x_1, ξ.ofLp x_1⟫ * (⟪k.ofLp i, ξ.ofLp i⟫ * sin (⟪k, x x_2⟫ + θ) ^ 2)
  congr! 3
  --> x✝² : Fin d;  a✝² : x✝² ∈ univ;  x✝¹ : Fin N;  a✝¹ : x✝¹ ∈ univ;  x✝ : Fin d;  a✝ : x✝ ∈ univ
  --> ⊢ ∑ x_1, (∂[(axes d N) (x✝¹, x✝²)] (soundWave k ξ θ (x_1, x✝))) x * (∂[(axes d N) (x_1, x✝)] (soundWave k ξ θ (x✝¹, x✝²))) x = ⟪k.ofLp x✝², ξ.ofLp x✝²⟫ * (⟪k.ofLp x✝, ξ.ofLp x✝⟫ * sin (⟪k, x x✝¹⟫ + θ) ^ 2)
  simp [soundWave, deriv_sine, -axes_apply, ← add_assoc, cos_add_pi_div_two]
  --> ⊢ ξ.ofLp x✝ * (k.ofLp x✝² * sin (⟪k, x x✝¹⟫ + θ)) * (ξ.ofLp x✝² * (k.ofLp x✝ * sin (⟪k, x x✝¹⟫ + θ))) = ξ.ofLp x✝² * k.ofLp x✝² * (ξ.ofLp x✝ * k.ofLp x✝ * sin (⟪k, x x✝¹⟫ + θ) ^ 2)
  ring

/-- The fluxes for a wave's imaginary and real parts. The background has the component `c`. -/
noncomputable def Ensemble.waveFlux (c : ℂ) : Fin N × Fin d → Obs (Config d N) ℝ :=
  S.flux (densityWave k 0 c.im) (soundWave k ξ 0) +
    S.flux (densityWave k (π / 2) c.re) (soundWave k ξ (π / 2))

/-- **The certificate for one wave.** Here `⟪k, ξ⟫` is a guess at the structure factor. -/
theorem Ensemble.wave_le (c : ℂ) : 2 * (N * (⟪k, ξ⟫ - ⟪k, ξ⟫ ^ 2 / 2) +
    ∑ a, ∑ b, S.hessian a b x * (ξ a.2 * ξ b.2 * cos ⟪k, x a.1 - x b.1⟫)) ≤
      ‖charFun (pointCharges x) k - c‖ ^ 2 + S.outflow (S.waveFlux k ξ c) x := by
  -- We add the squares for the sine and the cosine.
  have square (θ c : ℝ) := (sq_nonneg _).trans_eq <|
    DFunLike.congr_fun (S.sq_add_outflow (densityWave k θ c) (soundWave k ξ θ)) x
  --> square : ∀ (θ c : ℝ), 0 ≤ (densityWave k θ c ^ 2 - 2 * ∑ i, ∂[(axes d N) i] (densityWave k θ c) * soundWave k ξ θ i + ∑ i, ∑ j, (∂[(axes d N) i] (soundWave k ξ θ j) * ∂[(axes d N) j] (soundWave k ξ θ i) - 2 * soundWave k ξ θ i * ∂[(axes d N) i] (S.drift j) * soundWave k ξ θ j) + S.outflow (S.flux (densityWave k θ c) (soundWave k ξ θ))) x
  simp only [add_apply, sub_apply, mul_apply, pow_apply, ofNat_apply, _root_.sum_apply,
    sum_sub_distrib, sum_deriv_densityWave, sum_deriv_soundWave] at square
  --> square : ∀ (θ c : ℝ), 0 ≤ (densityWave k θ c) x ^ 2 - 2 * (⟪k, ξ⟫ * ∑ j, cos (⟪k, x j⟫ + θ) ^ 2) + (⟪k, ξ⟫ ^ 2 * ∑ j, sin (⟪k, x j⟫ + θ) ^ 2 - ∑ x_1, ∑ x_2, 2 * (soundWave k ξ θ x_1) x * (∂[(axes d N) x_1] (S.drift x_2)) x * (soundWave k ξ θ x_2) x) + (S.outflow …) x
  have density : ‖charFun (pointCharges x) k - c‖ ^ 2 =
      densityWave k (π / 2) c.re x ^ 2 + densityWave k 0 c.im x ^ 2 := by
    rw [Complex.sq_norm, Complex.normSq_apply, charFun_apply, integral_pointCharges]
    --> ⊢ (∑ i, Complex.exp (↑⟪x i, k⟫ * Complex.I) - c).re * (∑ i, Complex.exp (↑⟪x i, k⟫ * Complex.I) - c).re + (∑ i, Complex.exp (↑⟪x i, k⟫ * Complex.I) - c).im * (∑ i, Complex.exp (↑⟪x i, k⟫ * Complex.I) - c).im = …
    simp [densityWave, sine_apply, sin_add_pi_div_two, real_inner_comm k, sq]
  have sound (a b) : 2 * (S.hessian a b x * (ξ a.2 * ξ b.2 * cos ⟪k, x a.1 - x b.1⟫)) =
      2 * soundWave k ξ 0 a x * S.hessian a b x * soundWave k ξ 0 b x +
        2 * soundWave k ξ (π / 2) a x * S.hessian a b x * soundWave k ξ (π / 2) b x := by
    simp only [soundWave_apply, inner_sub_right, cos_sub, cos_add_pi_div_two, add_zero]
    --> ⊢ 2 * ((S.hessian a b) x * (ξ.ofLp a.2 * ξ.ofLp b.2 * (cos ⟪k, x a.1⟫ * cos ⟪k, x b.1⟫ + sin ⟪k, x a.1⟫ * sin ⟪k, x b.1⟫))) = 2 * (ξ.ofLp a.2 * cos ⟪k, x a.1⟫) * (S.hessian a b) x * (ξ.ofLp b.2 * cos ⟪k, x b.1⟫) + 2 * (ξ.ofLp a.2 * -sin ⟪k, x a.1⟫) * (S.hessian a b) x * (ξ.ofLp b.2 * -sin ⟪k, x b.1⟫)
    ring
  have circle : ∑ j, sin ⟪k, x j⟫ ^ 2 + ∑ j, cos ⟪k, x j⟫ ^ 2 = N := by simp [← sum_add_distrib]
  have both := add_nonneg (square 0 c.im) (square (π / 2) c.re)
  simp only [add_zero, sin_add_pi_div_two, cos_add_pi_div_two, neg_sq] at both
  simp only [mul_add, mul_sum, sound, sum_add_distrib, density, waveFlux, outflow_add, add_apply]
  linear_combination both - (2 * ⟪k, ξ⟫ - ⟪k, ξ⟫ ^ 2) * circle

/-- The fluxes of waves with bounded wave vectors and amplitudes can be integrated. -/
theorem Ensemble.isFamily_waveFlux [MeasurableSpace α] {k ξ : α → Point d} {K : ℝ}
    (hk : Measurable k) (hξ : Measurable ξ) (short : ∀ a, ‖k a‖ ≤ K) (small : ∀ a, ‖ξ a‖ ≤ K)
    (ν : Measure (Point d)) [IsFiniteMeasure ν] (i : Fin N × Fin d) :
    IsFamily fun a => S.waveFlux (k a) (ξ a) (charFun ν (k a)) i := by
  have wave (θ) (j : Fin N) : IsFamily fun a => sine (k a) θ j :=
    ⟨isTame_sine θ j short, fun x => by simp only [sine_apply]; /-> θ : ℝ;  j : Fin N;  x : Config d N  ⊢ Measurable fun x_1 => sin (⟪k x_1, x j⟫ + θ) -/ fun_prop⟩
  have each (θ) (f : ℂ →L[ℝ] ℝ) := S.isFamily_flux (X := fun a => soundWave (k a) (ξ a) θ)
    (q := fun a => densityWave (k a) θ (f (charFun ν (k a))))
    (.sub (.sum (wave θ)) <| .smul (.const 1) (by fun_prop) fun _ =>
      f.le_opNorm_of_le (norm_charFun_le _))
    (fun i => (wave ..).smul (by fun_prop) fun a => (PiLp.norm_apply_le ..).trans (small a)) i
  --> each : ∀ (θ : ℝ) (f : ℂ →L[ℝ] ℝ), IsFamily fun a => S.flux (densityWave (k a) θ (f (charFun ν (k a)))) (soundWave (k a) (ξ a) θ) i
  exact (each 0 Complex.imCLM).add (each _ Complex.reCLM)

/-! ## All the waves -/

/-- The multipliers of the density waves. -/
structure Waves (d : ℕ) where
  /-- The long-range part of the interaction, which the paper calls `U₁`. -/
  kernel : Point d → ℝ
  /-- Its spectrum. -/
  weight : Point d → ℝ
  /-- The amplitude of the displacements in each wave. In the paper it is `S₀ k / k²`. -/
  ξ : Point d → Point d
  hasSpectrum : HasSpectrum kernel weight
  nonneg (k : Point d) : 0 ≤ weight k
  measurable : Measurable ξ
  bounded : ∃ K, ∀ k, ‖ξ k‖ ≤ K ∧ (weight k ≠ 0 → ‖k‖ ≤ K)

namespace Waves

variable (w : Waves d) (ν : Measure (Point d)) [IsFiniteMeasure ν]

/-- What the waves would give each particle if `A` were zero. -/
noncomputable def gain : ℝ := (∫ k, w.weight k * (⟪k, w.ξ k⟫ - ⟪k, w.ξ k⟫ ^ 2 / 2)) - w.kernel 0 / 2

/-- The matrix that multiplies the block of `A` for a pair at the separation `r`. -/
noncomputable def B (r : Point d) : Matrix (Fin d) (Fin d) ℝ :=
  fun a b => ∫ k, w.weight k * (w.ξ k a * w.ξ k b * cos ⟪k, r⟫)

/-- The weight has a bounded support, so it makes any continuous function of `k` and `ξ`
integrable. -/
theorem integrable (f : Point d → Point d → ℝ) (hf : Continuous ↿f := by fun_prop) :
    Integrable fun k => w.weight k * f k (w.ξ k) := by
  obtain ⟨K, bounded⟩ := w.bounded
  --> K : ℝ;  bounded : ∀ (k : Point d), ‖w.ξ k‖ ≤ K ∧ (w.weight k ≠ 0 → ‖k‖ ≤ K)
  obtain ⟨C, le⟩ := (isCompact_closedBall 0 K).exists_bound_of_continuousOn hf.continuousOn
  --> C : ℝ;  le : ∀ x ∈ Metric.closedBall 0 K, ‖↿f x‖ ≤ C
  refine (w.hasSpectrum.integrable.norm.mul_const C).mono' (w.hasSpectrum.integrable.1.mul
    (hf.measurable.comp (measurable_id.prodMk w.measurable)).aestronglyMeasurable)
    (.of_forall fun k => ?_)
  --> k : Point d  ⊢ ‖w.weight k * f k (w.ξ k)‖ ≤ ‖w.weight k‖ * C
  rcases eq_or_ne (w.weight k) 0 with zero | ne
  --> zero : w.weight k = 0
  · simp [zero]
  --> ne : w.weight k ≠ 0
  · exact norm_mul_le_of_le le_rfl (le (k, _) (by simp [bounded k, (bounded k).2 ne]))

/-- **Step 1.** In the mean, the long-range energy is at least `N * gain + ∑ A B`. We have not shown
that these are observables, so we say it of any observable above their difference. -/
theorem gain_le {Y : Obs (Config d N) ℝ} {c : ℝ} (le : ∀ x, jelliumEnergy w.kernel ν x + c ≤
    N * w.gain + ∑ a, ∑ b, S.hessian a b x * w.B (x a.1 - x b.1) a.2 b.2 + Y x) : c ≤ S.mean Y := by
  obtain ⟨K, bounded⟩ := w.bounded
  -- Wave vectors beyond `K` have no weight, so we may replace them to get a tame family.
  --> K : ℝ;  bounded : ∀ (k : Point d), ‖w.ξ k‖ ≤ K ∧ (w.weight k ≠ 0 → ‖k‖ ≤ K)
  have family := S.isFamily_waveFlux (k := fun k => if ‖k‖ ≤ K then k else 0) (K := K)
    (.ite (by measurability) measurable_id measurable_const) w.measurable
    (by grind [bounded 0, norm_nonneg, norm_zero]) (fun k => (bounded k).1) ν
  --> family : ∀ (i : Fin N × Fin d), IsFamily fun a => S.waveFlux (if ‖a‖ ≤ K then a else 0) (w.ξ a) (charFun ν (if ‖a‖ ≤ K then a else 0)) i
  have int := w.hasSpectrum.integrable
  --> int : Integrable w.weight volume
  suffices 0 ≤ S.mean (2 * (Y - c • 1)) by simpa [S.mean_two_mul]
  refine S.mean_nonneg_of_integral family int fun x => ?_
  --> x : Config d N
  --> ⊢ 0 ≤ (2 * (Y - c • 1)) x + ∫ (a : Point d), w.weight a * (S.outflow (S.waveFlux (if ‖a‖ ≤ K then a else 0) (w.ξ a) (charFun ν (if ‖a‖ ≤ K then a else 0)))) x ∂volume
  have squares := w.hasSpectrum.integrable_mul_norm_sub_sq (pointCharges x) ν
  --> squares : Integrable (fun k => w.weight k * ‖charFun (pointCharges x) k - charFun ν k‖ ^ 2) volume
  have outflows := (S.isFamily_outflow family).integrable int x
  --> outflows : Integrable (fun a => w.weight a * (S.outflow (S.waveFlux (if ‖a‖ ≤ K then a else 0) (w.ξ a) (charFun ν (if ‖a‖ ≤ K then a else 0)))) x) volume
  have guesses := w.integrable fun k ξ => ⟪k, ξ⟫ - ⟪k, ξ⟫ ^ 2 / 2
  --> guesses : Integrable (fun k => w.weight k * (⟪k, w.ξ k⟫ - ⟪k, w.ξ k⟫ ^ 2 / 2)) volume
  have blocks (r a b) := w.integrable fun k ξ => ξ a * ξ b * cos ⟪k, r⟫
  -- Integrate the certificate for one wave, at the configuration `x`.
  --> blocks : ∀ (r : Point d) (a b : Fin d), Integrable (fun k => w.weight k * ((w.ξ k).ofLp a * (w.ξ k).ofLp b * cos ⟪k, r⟫)) volume
  have total := integral_mono (w.integrable fun k ξ => 2 * (N * (⟪k, ξ⟫ - ⟪k, ξ⟫ ^ 2 / 2) +
    ∑ a, ∑ b, S.hessian a b x * (ξ a.2 * ξ b.2 * cos ⟪k, x a.1 - x b.1⟫)))
    (squares.fun_add outflows) fun k => by
      --> k : Point d
      --> ⊢ w.weight k * (2 * (↑N * (⟪k, w.ξ k⟫ - ⟪k, w.ξ k⟫ ^ 2 / 2) + ∑ a, ∑ b, (S.hessian a b) x * ((w.ξ k).ofLp a.2 * (w.ξ k).ofLp b.2 * cos ⟪k, x a.1 - x b.1⟫))) ≤ w.weight k * ‖charFun (pointCharges x) k - charFun ν k‖ ^ 2 + w.weight k * (S.outflow (S.waveFlux (if ‖k‖ ≤ K then k else 0) (w.ξ k) (charFun ν (if ‖k‖ ≤ K then k else 0)))) x
      have := mul_le_mul_of_nonneg_left (S.wave_le k (w.ξ k) x (charFun ν k)) (w.nonneg k)
      --> this : w.weight k * (2 * (↑N * (⟪k, w.ξ k⟫ - ⟪k, w.ξ k⟫ ^ 2 / 2) + ∑ a, ∑ b, (S.hessian a b) x * ((w.ξ k).ofLp a.2 * (w.ξ k).ofLp b.2 * cos ⟪k, x a.1 - x b.1⟫))) ≤ w.weight k * (‖charFun (pointCharges x) k - charFun ν k‖ ^ 2 + (S.outflow (S.waveFlux k (w.ξ k) (charFun ν k))) x)
      by_cases zero : w.weight k = 0
      --> zero : w.weight k = 0
      · simp [zero]
      --> zero : ¬w.weight k = 0
      · simpa only [(bounded k).2 zero, ite_true, mul_add] using this
  --> total : ∫ (x_1 : Point d), w.weight x_1 * (2 * (↑N * (⟪x_1, w.ξ x_1⟫ - ⟪x_1, w.ξ x_1⟫ ^ 2 / 2) + ∑ a, ∑ b, (S.hessian a b) x * ((w.ξ x_1).ofLp a.2 * (w.ξ x_1).ofLp b.2 * cos ⟪x_1, x a.1 - x b.1⟫))) ≤ ∫ (x_1 : Point d), w.weight x_1 * ‖charFun (pointCharges x) x_1 - charFun ν x_1‖ ^ 2 + w.weight x_1 * (S.outflow (S.waveFlux (if ‖x_1‖ ≤ K then x_1 else 0) (w.ξ x_1) (charFun ν (if ‖x_1‖ ≤ K then x_1 else 0)))) x
  rw [integral_add squares outflows] at total
  --> total : … ≤ (∫ (a : Point d), w.weight a * ‖charFun (pointCharges x) a - charFun ν a‖ ^ 2) + ∫ (a : Point d), w.weight a * (S.outflow (S.waveFlux (if ‖a‖ ≤ K then a else 0) (w.ξ a) (charFun ν (if ‖a‖ ≤ K then a else 0)))) x
  simp (disch := intros; fun_prop) only [mul_left_comm _ (2 : ℝ), mul_add (w.weight _), mul_sum,
    mul_left_comm (w.weight _) N, mul_left_comm (w.weight _) (S.hessian _ _ x), integral_const_mul,
    integral_add, integral_finsetSum] at total
  --> total : 2 * ((↑N * ∫ (a : Point d), w.weight a * (⟪a, w.ξ a⟫ - ⟪a, w.ξ a⟫ ^ 2 / 2)) + ∑ x_1, ∑ x_2, (S.hessian x_1 x_2) x * ∫ (a : Point d), w.weight a * ((w.ξ a).ofLp x_1.2 * (w.ξ a).ofLp x_2.2 * cos ⟪a, x x_1.1 - x x_2.1⟫)) ≤ …
  simp only [w.hasSpectrum.jelliumEnergy_eq ν, gain, B] at le
  --> le : ∀ (x : Config d N), (∫ (k : Point d), w.weight k * ‖charFun (pointCharges x) k - charFun ν k‖ ^ 2) / 2 - ↑N * w.kernel 0 / 2 + c ≤ (↑N * ((∫ (k : Point d), w.weight k * (⟪k, w.ξ k⟫ - ⟪k, w.ξ k⟫ ^ 2 / 2)) - w.kernel 0 / 2) + ∑ a, ∑ b, (S.hessian a b) x * ∫ (k : Point d), w.weight k * ((w.ξ k).ofLp a.2 * (w.ξ k).ofLp b.2 * cos ⟪k, x a.1 - x b.1⟫)) + Y x
  change 0 ≤ 2 * (Y x - c * 1) + _
  --> ⊢ 0 ≤ 2 * (Y x - c * 1) + …
  linarith [le x]

end Waves

/-! ## Completing the squares -/

variable {τ δ : ℝ} {V : Obs (Point d) ℝ} {e : Fin d → Point d}

/-- **Step 2**, with `τ` times the sum rule added. -/
theorem GroundState.energy_eq {W : Obs (Config d N) ℝ} (G : GroundState (axes d N) W) (τ : ℝ) :
    G.energy W = G.mean (W - (1 / 4 : ℝ) • ∑ a, G.hessian a a +
      τ • (∑ a, ∑ b, G.hessian a b ^ 2 - laplace (axes d N) W)) := by
  have kinetic := G.mean_bohm G.drift
  --> kinetic : G.mean (bohm (⇑(axes d N)) G.drift) = G.mean (∑ i, (G.drift i - G.drift i) ^ 2) - 2 * G.kinetic
  have rule : G.mean (∑ a, ∑ b, G.hessian a b ^ 2) = G.mean (laplace (axes d N) W) := by
    rw [sum_comm, laplace, map_sum, map_sum]
    --> ⊢ ∑ x, G.mean (∑ x_1, G.hessian x_1 x ^ 2) = ∑ x, G.mean (∂[(axes d N) x] (∂[(axes d N) x] W))
    exact sum_congr rfl fun b _ => G.mean_sum_hessian_sq b
  simp only [bohm, Ensemble.energy, Ensemble.kinetic, sum_add_distrib, map_add, map_sub, map_smul,
    rule, sub_self, zero_pow two_ne_zero, sum_const_zero, map_zero, smul_eq_mul] at kinetic ⊢
  --> kinetic : G.mean (∑ x, ∂[(axes d N) x] (G.drift x)) + G.mean (∑ x, G.drift x ^ 2) = 0 - 2 * (G.mean (∑ x, G.drift x ^ 2) / 2)
  --> ⊢ G.mean (∑ i, G.drift i ^ 2) / 2 + G.mean W = G.mean W - 1 / 4 * G.mean (∑ a, G.hessian a a) + τ * 0
  linarith

/-- The sum of the squares of a matrix's entries. -/
noncomputable def squareSum (B : Matrix (Fin d) (Fin d) ℝ) : ℝ := ∑ a, ∑ b, B a b ^ 2

/-- **Step 3.** Whatever `A` is, each particle and each pair loses at most an explicit amount. -/
theorem complete_squares (hτ : 0 < τ) (A : Fin N × Fin d → Fin N × Fin d → ℝ)
    (B : Point d → Matrix (Fin d) (Fin d) ℝ) :
    (∑ a, A a a) / 4 - ∑ a, ∑ b, A a b * B (x a.1 - x b.1) a.2 b.2 - τ * ∑ a, ∑ b, A a b ^ 2 ≤
      ∑ i, (squareSum (B 0 - (1 / 4 : ℝ) • 1) + ∑ j ∈ {i}ᶜ, squareSum (B (x i - x j))) /
        (4 * τ) := by
  let M (a b : Fin N × Fin d) := B (x a.1 - x b.1) a.2 b.2 - if a = b then 1 / 4 else 0
  calc _ = ∑ a, ∑ b, (-(A a b * M a b) - τ * A a b ^ 2) := by
        simp [M, mul_sub, mul_sum, sum_mul, div_eq_mul_inv]
    _ ≤ ∑ a, ∑ b, M a b ^ 2 / (4 * τ) := by
        gcongr with a _ b
        --> a : Fin N × Fin d;  a✝¹ : a ∈ univ;  b : Fin N × Fin d;  a✝ : b ∈ univ
        --> ⊢ -(A a b * M a b) - τ * A a b ^ 2 ≤ M a b ^ 2 / (4 * τ)
        rw [le_div_iff₀ (by positivity)]
        --> ⊢ (-(A a b * M a b) - τ * A a b ^ 2) * (4 * τ) ≤ M a b ^ 2
        linarith [sq_nonneg (2 * τ * A a b + M a b)]
    _ = _ := by
        simp only [Fintype.sum_prod_type, ← sum_div]
        --> ⊢ (∑ x, ∑ y, ∑ x_1, ∑ y_1, M (x, y) (x_1, y_1) ^ 2) / (4 * τ) = (∑ i, …) / (4 * τ)
        congr! 2 with i
        --> i : Fin N;  a✝ : i ∈ univ
        --> ⊢ ∑ y, ∑ x, ∑ y_1, M (i, y) (x, y_1) ^ 2 = squareSum (B 0 - (1 / 4) • 1) + ∑ j ∈ {i}ᶜ, squareSum (B (x i - x j))
        rw [sum_comm, Fintype.sum_eq_add_sum_compl i]
        --> ⊢ ∑ x, ∑ y, M (i, x) (i, y) ^ 2 + ∑ i_1 ∈ {i}ᶜ, ∑ x, ∑ y, M (i, x) (i_1, y) ^ 2 = …
        congr! 2 with j hj <;> simp_all [M, squareSum, Matrix.one_apply, eq_comm]

/-- The Laplacian of a pair potential. -/
noncomputable abbrev curvature : Obs (Point d) ℝ → Obs (Point d) ℝ :=
  laplace fun a : Fin d => .single a 1

/-- The right side of the sum rule is a sum over pairs. -/
theorem laplace_jellium (ν : Measure (Point d)) [IsFiniteMeasure ν] (even : ∀ r, V (-r) = V r) :
    laplace (axes d N) (jellium ν N V) = ∑ i, field ν i (curvature V) := by
  have deriv (i : Fin N) (y) (κ : Obs _ ℝ) :
      ∂[Pi.single i y] (field ν i κ) = field ν i (∂[y] κ) := by
    simp only [field, map_sub, map_sum]
    --> ⊢ ∑ x ∈ {i}ᶜ, ∂[Pi.single i y] ((between i x) κ) - ∂[Pi.single i y] ((ambient ν i) κ) = ∑ j ∈ {i}ᶜ, (between i j) (∂[y] κ) - (ambient ν i) (∂[y] κ)
    congr! 2 with j hj <;> simp_all [between, ambient]
  simp only [laplace, Fintype.sum_prod_type, axes_apply, deriv_jellium ν _ _ even, deriv]
  --> ⊢ ∑ x, ∑ x_1, field ν x (∂[EuclideanSpace.single x_1 1] (∂[EuclideanSpace.single x_1 1] V)) = ∑ x, field ν x (∑ i, ∂[EuclideanSpace.single i 1] (∂[EuclideanSpace.single i 1] V))
  simp only [field, map_sum, sum_sub_distrib, sum_comm (s := (univ : Finset (Fin d)))]

/-- If a repulsion `U` pays for the field of `L` and for a loss `f` on each pair, then only the
background's mean field is left. -/
theorem eventually_le_repulsion (he : 0 < cellVolume e) {U f : Point d → ℝ} {L : Obs (Point d) ℝ}
    (even : ∀ r, U (-r) = U r) (hU : Integrable U) (hL : Integrable L) (le : ∀ r, L r ≤ U r)
    (pays : ∀ r, L r + f r ≤ U r / 2) (hδ : 0 < δ) :
    ∀ᶠ n : ℕ in .atTop, ∀ x : Config d (n ^ d), letI ν := backgroundCharge e n
      ∑ i, (field ν i L x + ∑ j ∈ {i}ᶜ, f (x i - x j)) ≤
        jelliumEnergy U ν x + n ^ d * ((∫ r, U r / 2 - L r) / cellVolume e + δ) := by
  filter_upwards [eventually_abs_mutualEnergy_sub_le he hU (mul_pos two_pos hδ)] with n self x
  --> n : ℕ
  --> self : |mutualEnergy U (backgroundCharge e n) (backgroundCharge e n) - ↑n ^ d * ((cellVolume e)⁻¹ * ∫ (u : Point d), U u)| ≤ 2 * δ * ↑n ^ d
  --> x : Config d (n ^ d)
  have each (i) : field (backgroundCharge e n) i L x + ∑ j ∈ {i}ᶜ, f (x i - x j) ≤
      (∑ j, U (x i - x j) - U 0) / 2 - chargePotential U (backgroundCharge e n) (x i) +
        (cellVolume e)⁻¹ * ∫ r, U r - L r := by
    have finite {U : Point d → ℝ} (hU : Integrable U) := integrable_comp_sub_uniformCharge
      (ρ := (cellVolume e)⁻¹) hU.locallyIntegrable (isCompact_container e n) (x i)
    --> finite : ∀ {U : Point d → ℝ}, Integrable U volume → Integrable (fun y => U (x i - y)) (uniformCharge (cellVolume e)⁻¹ (container e n))
    grw [Fintype.sum_eq_add_sum_compl i, sub_self, add_sub_cancel_left, sum_div, ← pays,
      ← chargePotential_le_of_nonneg (S := container e n) (inv_nonneg.2 he.le) (hU.sub' hL)
        (by simpa) (x i)]
    --> ⊢ … ≤ ∑ i_1 ∈ {i}ᶜ, (L (x i - x i_1) + f (x i - x i_1)) - … + chargePotential (fun a => U a - L a) (uniformCharge (cellVolume e)⁻¹ (container e n)) (x i)
    simp only [field, sub_apply, _root_.sum_apply, between_apply, ambient_apply, chargePotential,
      integral_sub (finite hU) (finite hL), sum_add_distrib]
    --> ⊢ ∑ x_1 ∈ {i}ᶜ, L (x i - x x_1) - ∫ (z : Point d), L (x i - z) ∂backgroundCharge e n + ∑ j ∈ {i}ᶜ, f (x i - x j) ≤ ∑ x_1 ∈ {i}ᶜ, L (x i - x x_1) + ∑ j ∈ {i}ᶜ, f (x i - x j) - ∫ (y : Point d), U (x i - y) ∂backgroundCharge e n + (∫ (y : Point d), U (x i - y) ∂uniformCharge (cellVolume e)⁻¹ (container e n) - ∫ (z : Point d), L (x i - z) ∂uniformCharge (cellVolume e)⁻¹ (container e n))
    linarith
  grw [each, jelliumEnergy, ← sub_le_of_abs_sub_le_left self, integral_sub hU hL,
    integral_sub (hU.div_const 2) hL, integral_div]
  --> ⊢ ∑ i, ((∑ j, U (x i - x j) - U 0) / 2 - chargePotential U (backgroundCharge e n) (x i) + (cellVolume e)⁻¹ * ((∫ (a : Point d), U a) - ∫ (a : Point d), L a)) ≤ pairEnergy U x - ∑ i, chargePotential U (backgroundCharge e n) (x i) + (↑n ^ d * ((cellVolume e)⁻¹ * ∫ (u : Point d), U u) - 2 * δ * ↑n ^ d) / 2 + ↑n ^ d * (((∫ (a : Point d), U a) / 2 - ∫ (a : Point d), L a) / cellVolume e + δ)
  simp only [sum_add_distrib, sum_sub_distrib, ← sum_div, sum_sum_eq_pairEnergy even, Fin.sum_const,
    nsmul_eq_mul, Nat.cast_pow]
  --> ⊢ (2 * pairEnergy U x + ↑n ^ d * U 0 - ↑n ^ d * U 0) / 2 - ∑ x_1, chargePotential U (backgroundCharge e n) (x x_1) + ↑n ^ d * ((cellVolume e)⁻¹ * …) ≤ pairEnergy U x - ∑ x_1, chargePotential U (backgroundCharge e n) (x x_1) + (↑n ^ d * ((cellVolume e)⁻¹ * ∫ (a : Point d), U a) - 2 * δ * ↑n ^ d) / 2 + …
  exact le_of_eq (by ring)

/-- **The first certificate.** Apart from convergence, it needs one inequality at each separation.
Then `GasAtLeast.allStatesAtLeast` turns it into a bound for the electron gas. -/
theorem Waves.gasAtLeast (w : Waves d) (he : 0 < cellVolume e) (hτ : 0 < τ)
    (even : ∀ r, V (-r) = V r) (short : Integrable (⇑V - w.kernel)) (int : Integrable (curvature V))
    (repels : ∀ r, w.kernel r ≤ V r)
    (pays : ∀ r, τ * curvature V r + squareSum (w.B r) / (4 * τ) ≤ (V r - w.kernel r) / 2) :
    GasAtLeast e V 1 (w.gain - squareSum (w.B 0 - (1 / 4 : ℝ) • 1) / (4 * τ) -
      (∫ r, (V r - w.kernel r) / 2 - τ * curvature V r) / cellVolume e) := by
  intro δ hδ
  --> δ : ℝ;  hδ : δ > 0
  --> ⊢ ∀ᶠ (n : ℕ) in Filter.atTop, HasFloor (⇑(axes d (n ^ d))) (⇑(1 • jellium (backgroundCharge e n) (n ^ d) V)) (↑n ^ d * (… - … - δ))
  have le (r) : τ * curvature V r ≤ V r - w.kernel r := by
    have : 0 ≤ squareSum (w.B r) / (4 * τ) := by unfold squareSum; /-> ⊢ 0 ≤ (∑ a, ∑ b, w.B r a b ^ 2) / (4 * τ) -/ positivity
    linarith [pays r, repels r]
  filter_upwards [eventually_le_repulsion (L := τ • curvature V) he
    (by simp [even, w.hasSpectrum.even]) short (int.const_mul τ) le pays hδ] with n pairs
  -- Steps 2 and 1 reduce a ground state's energy to an inequality at each configuration.
  --> n : ℕ
  --> pairs : ∀ (x : Config d (n ^ d)), ∑ i, ((field (backgroundCharge e n) i (τ • curvature V)) x + ∑ j ∈ {i}ᶜ, squareSum (w.B (x i - x j)) / (4 * τ)) ≤ jelliumEnergy (⇑V - w.kernel) (backgroundCharge e n) x + ↑n ^ d * ((∫ (r : Point d), (⇑V - w.kernel) r / 2 - (τ • curvature V) r) / cellVolume e + δ)
  obtain ⟨G⟩ := GroundState.nonempty (axes d (n ^ d)) (jellium (backgroundCharge e n) _ V)
  --> G : GroundState (⇑(axes d (n ^ d))) (jellium (backgroundCharge e n) (n ^ d) V)
  rw [one_smul]
  --> ⊢ HasFloor (⇑(axes d (n ^ d))) (⇑(jellium (backgroundCharge e n) (n ^ d) V)) …
  refine G.hasFloor.mono fun _ => sub_le_sub_left ?_ _
  --> x✝ : Config d (n ^ d)  ⊢ ↑n ^ d * … ≤ G.energy (jellium (backgroundCharge e n) (n ^ d) V)
  rw [G.energy_eq τ, laplace_jellium _ even]
  --> ⊢ … ≤ G.mean (jellium (backgroundCharge e n) (n ^ d) V - (1 / 4) • ∑ a, G.hessian a a + τ • (∑ a, ∑ b, G.hessian a b ^ 2 - ∑ i, field (backgroundCharge e n) i (curvature V)))
  refine w.gain_le _ (backgroundCharge e n) fun x => ?_
  -- Step 3 removes `A` from that, and the short-range repulsion pays for what it loses.
  --> x : Config d (n ^ d)
  --> ⊢ jelliumEnergy w.kernel (backgroundCharge e n) x + … ≤ ↑(n ^ d) * w.gain + ∑ a, ∑ b, (G.hessian a b) x * w.B (x a.1 - x b.1) a.2 b.2 + … x
  have squares := complete_squares x hτ (G.hessian · · x) w.B
  --> squares : (∑ a, (G.hessian a a) x) / 4 - ∑ a, ∑ b, (G.hessian a b) x * w.B (x a.1 - x b.1) a.2 b.2 - τ * ∑ a, ∑ b, (G.hessian a b) x ^ 2 ≤ ∑ i, (squareSum (w.B 0 - (1 / 4) • 1) + ∑ j ∈ {i}ᶜ, squareSum (w.B (x i - x j))) / (4 * τ)
  have split := jelliumEnergy_sub (e := e) (map_continuous V).locallyIntegrable
    w.hasSpectrum.continuous.locallyIntegrable n x
  --> split : jelliumEnergy (⇑V - w.kernel) (backgroundCharge e n) x = jelliumEnergy (⇑V) (backgroundCharge e n) x - jelliumEnergy w.kernel (backgroundCharge e n) x
  specialize pairs x
  --> pairs : ∑ i, ((field (backgroundCharge e n) i (τ • curvature V)) x + ∑ j ∈ {i}ᶜ, squareSum (w.B (x i - x j)) / (4 * τ)) ≤ jelliumEnergy (⇑V - w.kernel) (backgroundCharge e n) x + ↑n ^ d * ((∫ (r : Point d), (⇑V - w.kernel) r / 2 - (τ • curvature V) r) / cellVolume e + δ)
  simp only [field, map_smul, ← smul_sum, ← smul_sub, add_apply, sub_apply, smul_apply, pow_apply,
    _root_.sum_apply, Pi.sub_apply, jellium_apply, smul_eq_mul, ← sum_div, ← mul_sum,
    sum_add_distrib, Fin.sum_const, nsmul_eq_mul, Nat.cast_pow] at squares pairs ⊢
  --> squares : … ≤ (↑n ^ d * squareSum (w.B 0 - (1 / 4) • 1) + ∑ x_1, ∑ j ∈ {x_1}ᶜ, squareSum (w.B (x x_1 - x j))) / (4 * τ)
  --> pairs : τ * ∑ i, (∑ i_1 ∈ {i}ᶜ, ((between i i_1) (curvature V)) x - ((ambient (backgroundCharge e n) i) (curvature V)) x) + (∑ i, ∑ i_1 ∈ {i}ᶜ, squareSum (w.B (x i - x i_1))) / (4 * τ) ≤ … + ↑n ^ d * ((∫ (r : Point d), (V r - w.kernel r) / 2 - τ * (curvature V) r) / cellVolume e + δ)
  --> ⊢ … ≤ ↑n ^ d * w.gain + … + (jelliumEnergy (⇑V) (backgroundCharge e n) x - 1 / 4 * ∑ i, (G.hessian i i) x + τ * (∑ x_1, ∑ x_2, (G.hessian x_1 x_2) x ^ 2 - ∑ x_1, (∑ i ∈ {x_1}ᶜ, ((between x_1 i) (curvature V)) x - ((ambient (backgroundCharge e n) x_1) (curvature V)) x)))
  linear_combination squares + pairs + split

end Jellium.Ground

end Ground.FirstBound

/-! # Part 5. Kernels in the plane

The potential of a charge above the plane is a softened `1 / r` with an exponential Fourier
transform. It is algebraic, so kernels that are built from it can be handled exactly.
-/

section Crystal.Poisson

/-! # The Poisson kernel in the plane

A charge that is spread by the Poisson kernel of height `h` acts like one at that height above the
plane: each `1 / r` becomes `1 / √(r ^ 2 + h ^ 2)`. The difference has the integral `2 π h`. -/

open MeasureTheory Set Filter Real Topology
open scoped RealInnerProductSpace

namespace Jellium.Crystal

variable {h : ℝ} {r : Point 2}

/-- The unit vector at the angle `θ`. -/
noncomputable def heading (θ : ℝ) : Point 2 := !₂[cos θ, sin θ]

@[simp] theorem norm_heading (θ : ℝ) : ‖heading θ‖ = 1 := by simp [heading, EuclideanSpace.norm_eq]

/-- Mathlib's polar coordinates, as a point of the plane. -/
theorem repr_polarCoord_symm (p : ℝ × ℝ) :
    Complex.orthonormalBasisOneI.repr (Complex.polarCoord.symm p) = p.1 • heading p.2 := by
  ext k
  --> k : Fin 2
  --> ⊢ (Complex.orthonormalBasisOneI.repr (↑Complex.polarCoord.symm p)).ofLp k = (p.1 • heading p.2).ofLp k
  fin_cases k <;> simp [heading, -Complex.ofReal_cos, -Complex.ofReal_sin]

/-- Integration in polar coordinates, if the radial integral beyond `s` is `1 / G θ s`. -/
theorem integral_polar {f : Point 2 → ℝ} (hf : Measurable f) (pos : ∀ y ≠ 0, 0 ≤ f y)
    (G G' : ℝ → ℝ → ℝ) (hG : ∀ θ s, HasDerivAt (G θ) (G' θ s) s) (ne : ∀ θ s, G θ s ≠ 0)
    (cont : Continuous (G · 0)) (eq : ∀ θ, ∀ s > 0, G' θ s / G θ s ^ 2 = s * f (s • heading θ))
    (lim : ∀ θ, Tendsto (G θ) atTop atTop) : ∫ y, f y = ∫ θ in -π..π, (G θ 0)⁻¹ := by
  -- Along each ray, `-1 / G θ` is an antiderivative that vanishes at infinity.
  have start (θ) := ((hG θ 0).fun_inv (ne θ 0)).fun_neg.continuousAt.continuousWithinAt (s := Ici 0)
  --> start : ∀ (θ : ℝ), ContinuousWithinAt (fun i => -(G θ i)⁻¹) (Ici 0) 0
  have slope (θ) (s) (hs : s ∈ Ioi 0) :
      HasDerivAt (fun s => -(G θ s)⁻¹) (s * f (s • heading θ)) s :=
    ((hG θ s).fun_inv (ne θ s)).fun_neg.congr_deriv (by rw [← eq θ s hs]; /-> θ s : ℝ;  hs : s ∈ Ioi 0  ⊢ -(-G' θ s / G θ s ^ 2) = G' θ s / G θ s ^ 2 -/ ring)
  have nonneg (θ) (s) (hs : s ∈ Ioi (0 : ℝ)) : 0 ≤ s * f (s • heading θ) :=
    mul_nonneg (le_of_lt hs) (pos _ (smul_ne_zero (ne_of_gt hs) (norm_ne_zero_iff.1 (by simp))))
  have ray (θ) : ∫ s in Ioi 0, s * f (s • heading θ) = (G θ 0)⁻¹ := by
    simpa using integral_Ioi_of_hasDerivAt_of_nonneg (start θ) (slope θ) (nonneg θ)
      (lim θ).inv_tendsto_atTop.neg
  have : Continuous heading := by unfold heading; /-> ⊢ Continuous fun θ => !₂[cos θ, sin θ] -/ fun_prop
  rw [← integral_comp Complex.orthonormalBasisOneI.repr, ← Complex.integral_comp_polarCoord_symm]
  --> ⊢ ∫ (p : ℝ × ℝ) in polarCoord.target, p.1 • f (Complex.orthonormalBasisOneI.repr (↑Complex.polarCoord.symm p)) = ∫ (θ : ℝ) in -π..π, (G θ 0)⁻¹
  simp only [repr_polarCoord_symm, polarCoord_target, Measure.volume_eq_prod,
    ← Measure.prod_restrict, smul_eq_mul]
  --> ⊢ ∫ (p : ℝ × ℝ), p.1 * f (p.1 • heading p.2) ∂(volume.restrict (Ioi 0)).prod (volume.restrict (Ioo (-π) π)) = ∫ (θ : ℝ) in -π..π, (G θ 0)⁻¹
  rw [integral_prod_symm, intervalIntegral.integral_of_le (by linarith [pi_pos]),
    integral_Ioc_eq_integral_Ioo]
  --> ⊢ ∫ (y : ℝ) in Ioo (-π) π, ∫ (x : ℝ) in Ioi 0, (x, y).1 * f ((x, y).1 • heading (x, y).2) = ∫ (t : ℝ) in Ioo (-π) π, (G t 0)⁻¹ ∂volume
  · simp only [ray]
  -- Fubini's theorem applies, since the integrand is nonnegative.
  --> ⊢ Integrable (fun p => p.1 * f (p.1 • heading p.2)) ((volume.restrict (Ioi 0)).prod (volume.restrict (Ioo (-π) π)))
  refine (integrable_prod_iff' (Measurable.aestronglyMeasurable (by fun_prop))).2
    ⟨.of_forall fun θ => integrableOn_Ioi_deriv_of_nonneg (start θ) (slope θ) (nonneg θ)
      (lim θ).inv_tendsto_atTop.neg, ?_⟩
  --> ⊢ Integrable (fun y => ∫ (x : ℝ) in Ioi 0, ‖(x, y).1 * f ((x, y).1 • heading (x, y).2)‖) (volume.restrict (Ioo (-π) π))
  exact Integrable.congr ((cont.inv₀ (ne · 0)).integrableOn_Icc.mono_set Ioo_subset_Icc_self) <|
    .of_forall fun θ => (ray θ).symm.trans <|
      setIntegral_congr_fun measurableSet_Ioi fun s hs => (norm_of_nonneg (nonneg θ s hs)).symm

/-- The distance to `r` from the point at the height `h` above the origin. -/
noncomputable def slant (h : ℝ) (r : Point 2) : ℝ := √(‖r‖ ^ 2 + h ^ 2)

theorem slant_sq (h : ℝ) (r : Point 2) : slant h r ^ 2 = ‖r‖ ^ 2 + h ^ 2 := sq_sqrt (by positivity)

theorem norm_lt_slant (hh : 0 < h) (r : Point 2) : ‖r‖ < slant h r :=
  lt_sqrt_of_sq_lt (lt_add_of_pos_right _ (by positivity))

theorem le_slant (h : ℝ) (r : Point 2) : h ≤ slant h r := le_sqrt_of_sq_le (by simp)

theorem slant_pos (hh : 0 < h) (r : Point 2) : 0 < slant h r := hh.trans_le (le_slant h r)

@[fun_prop] theorem continuous_slant : Continuous (slant h) := by unfold slant; /-> ⊢ Continuous fun r => √(‖r‖ ^ 2 + h ^ 2) -/ fun_prop

/-- How `slant` changes along a ray: its derivative, a lower bound, and its limit. -/
theorem slant_ray (hh : 0 < h) (r : Point 2) (θ : ℝ) :
    letI Q (s : ℝ) := slant h (s • heading θ - r)
    (∀ s, HasDerivAt Q ((s - ⟪r, heading θ⟫) / Q s) s) ∧ (∀ s, 0 < Q s + (s - ⟪r, heading θ⟫)) ∧
      Tendsto Q atTop atTop := by
  have along (s : ℝ) : ⟪s • heading θ - r, heading θ⟫ = s - ⟪r, heading θ⟫ := by
    simp [inner_sub_left, inner_smul_left]
  have lt (s : ℝ) : |s - ⟪r, heading θ⟫| < slant h (s • heading θ - r) := by
    grw [← along, abs_real_inner_le_norm, norm_heading, mul_one]
    --> ⊢ ‖s • heading θ - r‖ < slant h (s • heading θ - r)
    exact norm_lt_slant hh _
  refine ⟨fun s => ?_, fun s => by linarith [(abs_lt.1 (lt s)).1],
    tendsto_atTop_mono (fun s => le_of_abs_le (lt s).le)
      (tendsto_atTop_add_const_right _ _ tendsto_id)⟩
  --> s : ℝ
  --> ⊢ HasDerivAt (fun s => slant h (s • heading θ - r)) ((s - ⟪r, heading θ⟫) / (fun s => slant h (s • heading θ - r)) s) s
  exact (((((hasDerivAt_id' s).smul_const _).sub_const r).norm_sq.add_const _).sqrt
    (by positivity)).congr_deriv (by simp only [one_smul, along, slant]; /-> ⊢ 2 * (s - ⟪r, heading θ⟫) / (2 * √(‖s • heading θ - r‖ ^ 2 + h ^ 2)) = (s - ⟪r, heading θ⟫) / √(‖s • heading θ - r‖ ^ 2 + h ^ 2) -/ ring)

/-- The Poisson kernel. -/
noncomputable def poisson (h : ℝ) (r : Point 2) : ℝ := h / (2 * π * slant h r ^ 3)

theorem poisson_nonneg (hh : 0 < h) (r : Point 2) : 0 ≤ poisson h r := by
  unfold poisson slant
  --> ⊢ 0 ≤ h / (2 * π * √(‖r‖ ^ 2 + h ^ 2) ^ 3)
  positivity

@[fun_prop] theorem measurable_poisson : Measurable (poisson h) := by unfold poisson; /-> ⊢ Measurable fun r => h / (2 * π * slant h r ^ 3) -/ fun_prop

/-- The Poisson kernel is a unit charge. -/
theorem integral_poisson (hh : 0 < h) : ∫ r, poisson h r = 1 := by
  have pos := slant_pos hh
  --> pos : ∀ (r : Point 2), 0 < slant h r
  rw [integral_polar measurable_poisson (fun r _ => poisson_nonneg hh r) _ _
    (fun θ s => ((slant_ray hh 0 θ).1 s).const_mul (2 * π / h)) (by simp [hh.ne', (pos _).ne'])
    (by simp [continuous_const]) (fun θ s _ => ?_)
    fun θ => (slant_ray hh 0 θ).2.2.const_mul_atTop (by positivity)]
  --> ⊢ ∫ (θ : ℝ) in -π..π, (2 * π / h * slant h (0 • heading θ - 0))⁻¹ = 1
  · simp [slant, hh.le, ← two_mul, field]
  --> θ s : ℝ;  x✝ : s > 0
  --> ⊢ 2 * π / h * ((s - ⟪0, heading θ⟫) / (fun s => slant h (s • heading θ - 0)) s) / (2 * π / h * slant h (s • heading θ - 0)) ^ 2 = s * poisson h (s • heading θ)
  · simp [poisson, field]

/-- Raising a charge to the height `h` lowers the integral of its potential by `2 π h`. -/
theorem integral_coulombKernel_sub_slant (hh : 0 < h) :
    ∫ r, coulombKernel r - 1 / slant h r = 2 * π * h := by
  have ray (θ) := slant_ray hh 0 θ
  --> ray : ∀ (θ : ℝ), (∀ (s : ℝ), HasDerivAt (fun s => slant h (s • heading θ - 0)) ((s - ⟪0, heading θ⟫) / (fun s => slant h (s • heading θ - 0)) s) s) ∧ (∀ (s : ℝ), 0 < (fun s => slant h (s • heading θ - 0)) s + (s - ⟪0, heading θ⟫)) ∧ Tendsto (fun s => slant h (s • heading θ - 0)) atTop atTop
  simp only [sub_zero, inner_zero_left] at ray
  --> ray : ∀ (θ : ℝ), (∀ (s : ℝ), HasDerivAt (fun s => slant h (s • heading θ)) (s / slant h (s • heading θ)) s) ∧ (∀ (s : ℝ), 0 < slant h (s • heading θ) + s) ∧ Tendsto (fun s => slant h (s • heading θ)) atTop atTop
  rw [integral_polar (by unfold coulombKernel; fun_prop) (fun r ne =>
    sub_nonneg.2 (one_div_le_one_div_of_le (norm_pos_iff.2 ne) (norm_lt_slant hh r).le)) _ _
    (fun θ s => (((ray θ).1 s).fun_add (hasDerivAt_id' s)).div_const (h ^ 2))
    (fun θ s => (div_pos ((ray θ).2.1 s) (by positivity)).ne') (by simp [continuous_const])
    (fun θ s hs => ?_) (f := fun r => coulombKernel r - 1 / slant h r)
    fun θ => ((ray θ).2.2.atTop_add_atTop tendsto_id).atTop_div_const (by positivity)]
  --> ⊢ ∫ (θ : ℝ) in -π..π, ((slant h (0 • heading θ) + 0) / h ^ 2)⁻¹ = 2 * π * h
  · simp [slant, hh.le, ← two_mul, field]
  --> θ s : ℝ;  hs : s > 0
  --> ⊢ (s / slant h (s • heading θ) + 1) / h ^ 2 / ((slant h (s • heading θ) + s) / h ^ 2) ^ 2 = s * (coulombKernel (s • heading θ) - 1 / slant h (s • heading θ))
  · have norm : ‖s • heading θ‖ = s := by simp [norm_smul, hs.le]
    have := slant_pos hh (s • heading θ)
    --> this : 0 < slant h (s • heading θ)
    rw [coulombKernel, norm]
    --> ⊢ … = s * (1 / s - 1 / slant h (s • heading θ))
    field_simp
    --> ⊢ (s + slant h (s • heading θ)) * h ^ 2 = (slant h (s • heading θ) + s) ^ 2 * (slant h (s • heading θ) - s)
    rw [eq_sub_of_add_eq' (slant_sq h (s • heading θ)).symm, norm]
    --> ⊢ (s + slant h (s • heading θ)) * (slant h (s • heading θ) ^ 2 - s ^ 2) = …
    ring

/-- The angular integral behind the Poisson kernel. -/
theorem integral_inv_slant_sub (hh : 0 < h) (r : Point 2) :
    ∫ θ in -π..π, (slant h r - ⟪r, heading θ⟫)⁻¹ = 2 * π / h := by
  have pos (θ) : 0 < slant h r - ⟪r, heading θ⟫ := by simpa [slant] using (slant_ray hh r θ).2.1 0
  have along (θ) : ⟪r, heading θ⟫ = r 0 * cos θ + r 1 * sin θ := by
    simp [heading, PiLp.inner_apply, mul_comm]
  simp only [along] at pos ⊢
  -- Unlike the usual one in `tan (θ / 2)`, this antiderivative is smooth all around the circle.
  --> pos : ∀ (θ : ℝ), 0 < slant h r - (r.ofLp 0 * cos θ + r.ofLp 1 * sin θ)
  --> ⊢ ∫ (θ : ℝ) in -π..π, (slant h r - (r.ofLp 0 * cos θ + r.ofLp 1 * sin θ))⁻¹ = 2 * π / h
  rw [intervalIntegral.integral_eq_sub_of_hasDerivAt (fun θ _ => ?_) (f := fun θ =>
    (θ + 2 * arctan ((r 0 * sin θ - r 1 * cos θ) / (slant h r - (r 0 * cos θ + r 1 * sin θ) + h))) /
      h)
    ((Continuous.fun_inv₀ (by fun_prop) fun θ => (pos θ).ne').intervalIntegrable _ _)]
  --> ⊢ (π + 2 * arctan ((r.ofLp 0 * sin π - r.ofLp 1 * cos π) / (slant h r - (r.ofLp 0 * cos π + r.ofLp 1 * sin π) + h))) / h - (-π + 2 * arctan ((r.ofLp 0 * sin (-π) - r.ofLp 1 * cos (-π)) / (slant h r - (r.ofLp 0 * cos (-π) + r.ofLp 1 * sin (-π)) + h))) / h = 2 * π / h
  · simp only [sin_neg, cos_neg, sin_pi, neg_zero]
    --> ⊢ (π + 2 * arctan ((r.ofLp 0 * 0 - r.ofLp 1 * cos π) / (slant h r - (r.ofLp 0 * cos π + r.ofLp 1 * 0) + h))) / h - (-π + 2 * arctan ((r.ofLp 0 * 0 - r.ofLp 1 * cos π) / (slant h r - (r.ofLp 0 * cos π + r.ofLp 1 * 0) + h))) / h = 2 * π / h
    ring
  --> θ : ℝ;  x✝ : θ ∈ uIcc (-π) π
  --> ⊢ HasDerivAt (fun θ => (θ + 2 * arctan ((r.ofLp 0 * sin θ - r.ofLp 1 * cos θ) / (slant h r - … + h))) / h) (slant h r - (r.ofLp 0 * cos θ + r.ofLp 1 * sin θ))⁻¹ θ
  have square := slant_sq h r
  --> square : slant h r ^ 2 = ‖r‖ ^ 2 + h ^ 2
  rw [EuclideanSpace.real_norm_sq_eq, Fin.sum_univ_two] at square
  --> square : slant h r ^ 2 = r.ofLp 0 ^ 2 + r.ofLp 1 ^ 2 + h ^ 2
  have s (c : ℝ) := (hasDerivAt_sin θ).const_mul c
  --> s : ∀ (c : ℝ), HasDerivAt (fun y => c * sin y) (c * cos θ) θ
  have c (c : ℝ) := (hasDerivAt_cos θ).const_mul c
  --> c : ∀ (c : ℝ), HasDerivAt (fun y => c * cos y) (c * -sin θ) θ
  refine (((hasDerivAt_id' θ).fun_add ((((s _).fun_sub (c _)).fun_div
    ((((c _).fun_add (s _)).const_sub _).add_const h) (add_pos (pos θ) hh).ne')
    |>.arctan.const_mul 2)).div_const h).congr_deriv ?_
  --> ⊢ (1 + 2 * (1 / (1 + … ^ 2) * (((r.ofLp 0 * cos θ - r.ofLp 1 * -sin θ) * (slant h r - … + h) - (r.ofLp 0 * sin θ - r.ofLp 1 * cos θ) * -(r.ofLp 0 * -sin θ + r.ofLp 1 * cos θ)) / (slant h r - (r.ofLp 0 * cos θ + r.ofLp 1 * sin θ) + h) ^ 2))) / h = (slant h r - (r.ofLp 0 * cos θ + r.ofLp 1 * sin θ))⁻¹
  have gap := pos θ
  --> gap : 0 < slant h r - (r.ofLp 0 * cos θ + r.ofLp 1 * sin θ)
  have across : (r 0 * sin θ - r 1 * cos θ) ^ 2 =
      slant h r ^ 2 - h ^ 2 - (r 0 * cos θ + r 1 * sin θ) ^ 2 := by
    linear_combination (r 0 ^ 2 + r 1 ^ 2) * sin_sq_add_cos_sq θ - square
  rw [show -(r 0 * -sin θ + r 1 * cos θ) = r 0 * sin θ - r 1 * cos θ by ring, mul_neg,
    sub_neg_eq_add]
  --> ⊢ (1 + 2 * (… * ((… * … - (r.ofLp 0 * sin θ - r.ofLp 1 * cos θ) * (r.ofLp 0 * sin θ - r.ofLp 1 * cos θ)) / (slant h r - … + h) ^ 2))) / h = (slant h r - (r.ofLp 0 * cos θ + r.ofLp 1 * sin θ))⁻¹
  generalize r 0 * sin θ - r 1 * cos θ = y, r 0 * cos θ + r 1 * sin θ = x at gap across
  --> y x : ℝ;  gap : 0 < slant h r - x;  across : y ^ 2 = slant h r ^ 2 - h ^ 2 - x ^ 2
  --> ⊢ (1 + 2 * (1 / (1 + (y / (slant h r - x + h)) ^ 2) * ((x * (slant h r - x + h) - y * y) / (slant h r - x + h) ^ 2))) / h = (slant h r - x)⁻¹
  have := add_pos gap hh
  --> this : 0 < slant h r - x + h
  field_simp
  --> ⊢ (slant h r - x) * ((slant h r - x + h) ^ 2 + y ^ 2 + 2 * (x * (slant h r - x + h) - y ^ 2)) = h * ((slant h r - x + h) ^ 2 + y ^ 2)
  rw [across]
  --> ⊢ (slant h r - x) * ((slant h r - x + h) ^ 2 + (slant h r ^ 2 - h ^ 2 - x ^ 2) + 2 * (x * (slant h r - x + h) - (slant h r ^ 2 - h ^ 2 - x ^ 2))) = h * ((slant h r - x + h) ^ 2 + (slant h r ^ 2 - h ^ 2 - x ^ 2))
  ring

/-- A charge that is spread by the Poisson kernel has the potential of one above the plane. -/
theorem integral_poisson_mul_coulombKernel (hh : 0 < h) (r : Point 2) :
    ∫ t, poisson h t * coulombKernel (r + t) = 1 / slant h r := by
  have ray := slant_ray hh r
  --> ray : ∀ (θ : ℝ), (∀ (s : ℝ), HasDerivAt (fun s => slant h (s • heading θ - r)) ((s - ⟪r, heading θ⟫) / (fun s => slant h (s • heading θ - r)) s) s) ∧ (∀ (s : ℝ), 0 < (fun s => slant h (s • heading θ - r)) s + (s - ⟪r, heading θ⟫)) ∧ Tendsto (fun s => slant h (s • heading θ - r)) atTop atTop
  have pos := slant_pos hh
  -- We use polar coordinates around the singularity of `1 / r`, which the Jacobian then cancels.
  --> pos : ∀ (r : Point 2), 0 < slant h r
  rw [← integral_sub_right_eq_self _ r, integral_polar (by unfold coulombKernel; /-> ⊢ Measurable fun x => poisson h (x - r) * (1 / ‖r + (x - r)‖) -/ fun_prop)
    (fun _ _ => mul_nonneg (poisson_nonneg hh _) (by simp [coulombKernel])) _ _
    (fun θ s => (((ray θ).1 s).const_mul (2 * π / h)).fun_mul
      (((ray θ).1 s).fun_add ((hasDerivAt_id' s).sub_const ⟪r, heading θ⟫)))
    (fun θ s => by simp [hh.ne', (pos _).ne', ((ray θ).2.1 s).ne']) (by unfold heading; /-> ⊢ Continuous fun x => 2 * π / h * slant h (0 • !₂[cos x, sin x] - r) * (slant h (0 • !₂[cos x, sin x] - r) + (0 - ⟪r, !₂[cos x, sin x]⟫)) -/ fun_prop)
    (fun θ s hs => ?_) fun θ => ((ray θ).2.2.const_mul_atTop (by positivity)).atTop_mul_atTop₀
      ((ray θ).2.2.atTop_add_atTop (tendsto_atTop_add_const_right _ _ tendsto_id))]
  --> ⊢ ∫ (θ : ℝ) in -π..π, (2 * π / h * slant h (0 • heading θ - r) * (slant h (0 • heading θ - r) + (0 - ⟪r, heading θ⟫)))⁻¹ = 1 / slant h r
  · simp [show slant h (-r) = slant h r by simp [slant], ← sub_eq_add_neg,
      integral_inv_slant_sub hh]
    --> ⊢ 2 * π / h * ((slant h r)⁻¹ * (h / (2 * π))) = (slant h r)⁻¹
    field
  --> θ s : ℝ;  hs : s > 0  ⊢ (long)
  · have := pos (s • heading θ - r)
    --> this : 0 < slant h (s • heading θ - r)  ⊢ (long)
    have := (ray θ).2.1 s
    --> this : 0 < (fun s => slant h (s • heading θ - r)) s + (s - ⟪r, heading θ⟫)  ⊢ (long)
    simp only [poisson, coulombKernel, add_sub_cancel, norm_smul, norm_heading,
      norm_of_nonneg hs.le]
    --> ⊢ (2 * π / h * ((s - ⟪r, heading θ⟫) / slant h (s • heading θ - r)) * (slant h (s • heading θ - r) + (s - ⟪r, heading θ⟫)) + 2 * π / h * slant h (s • heading θ - r) * ((s - ⟪r, heading θ⟫) / slant h (s • heading θ - r) + 1)) / (2 * π / h * slant h (s • heading θ - r) * (slant h (s • heading θ - r) + (s - ⟪r, heading θ⟫))) ^ 2 = s * (h / (2 * π * slant h (s • heading θ - r) ^ 3) * (1 / (s * 1)))
    field

end Jellium.Crystal

end Crystal.Poisson

section Calculus.Wirtinger

/-! # Complex observables

In the plane, tensors split into complex numbers with spins. The derivatives `∂/∂x ± i ∂/∂y` raise
and lower the spin, and a reflection acts as the complex conjugate.

A number has the *spin* `l` if turning the plane by `φ` multiplies it by `exp (i l φ)`. So a vector
is one number `x + i y` of spin 1, and a symmetric matrix is its trace and one number of spin 2. The
checker has no negative integers, so a natural number `t` stands for the sign `(-1) ^ t`. The
Laplacian is the product of the derivatives with the two signs. -/

open scoped ComplexConjugate

namespace Jellium.Ground

variable {α E F 𝕜 𝕜' : Type*} [NormedAddCommGroup E] [NormedSpace ℝ E] [NormedAddCommGroup F]
  [NormedSpace ℝ F] [RCLike 𝕜] [RCLike 𝕜'] {k : ℕ}

theorem IsTameTo.map {f : α → E → 𝕜} (h : IsTameTo k f) (L : 𝕜 →L[ℝ] 𝕜') :
    IsTameTo k fun a x => L (f a x) := by
  induction k generalizing f with
  --> h : IsTameTo 0 f  ⊢ IsTameTo 0 fun a x => L (f a x)
  | zero => exact ⟨_, fun a x => L.le_opNorm_of_le (h.choose_spec a x)⟩
  | succ k ih =>
    --> ih : ∀ {f : α → E → 𝕜}, IsTameTo k f → IsTameTo k fun a x => L (f a x);  h : IsTameTo (k + 1) f
    --> ⊢ IsTameTo (k + 1) fun a x => L (f a x)
    exact (ih h.of_succ).succ (fun a x => L.hasFDerivAt.comp x (h.hasFDerivAt a x))
      fun y => ih (h.2.2 y)

namespace Obs

/-- Applies a linear map to the values. -/
noncomputable def map (L : 𝕜 →L[ℝ] 𝕜') : Obs E 𝕜 →+ Obs E 𝕜' :=
  .mk' (fun f => ⟨fun x => L (f x), fun k => (f.isTame Unit k).map L⟩)
    fun _ _ => ext fun _ => map_add L ..

variable (f : Obs E ℂ) (x y : E)

@[simp] theorem map_apply (L : 𝕜 →L[ℝ] 𝕜') (f : Obs E 𝕜) : map L f x = L (f x) := rfl

@[simp] theorem deriv_map (L : 𝕜 →L[ℝ] 𝕜') (f : Obs E 𝕜) : ∂[y] (map L f) = map L (∂[y] f) :=
  ext fun x => congr($((L.hasFDerivAt.comp x (f.differentiable x).hasFDerivAt).fderiv) y)

/-- A real observable as a complex one. -/
noncomputable abbrev ofReal : Obs E ℝ →+ Obs E ℂ := map Complex.ofRealCLM

/-- The real part. -/
noncomputable abbrev re : Obs E ℂ →+ Obs E ℝ := map Complex.reCLM

/-- The imaginary part. -/
noncomputable abbrev im : Obs E ℂ →+ Obs E ℝ := map Complex.imCLM

noncomputable instance : StarRing (Obs E ℂ) where
  star := map (Complex.conjCLE : ℂ →L[ℝ] ℂ)
  star_involutive _ := ext fun _ => star_star _
  star_mul _ _ := ext fun _ => star_mul _ _
  star_add := map_add _

@[simp] theorem star_apply : star f x = conj (f x) := rfl

@[simp] theorem real_smul_apply (c : ℝ) : (c • f) x = c * f x := rfl

instance : StarModule ℂ (Obs E ℂ) := ⟨fun _ _ => ext fun _ => star_mul' _ _⟩

@[simp] theorem deriv_star : ∂[y] (star f) = star (∂[y] f) := deriv_map ..

@[simp] theorem deriv_zero (f : Obs E 𝕜) : ∂[0] f = 0 := ext fun _ => by simp [deriv_apply]

@[simp] theorem deriv_neg (f : Obs E 𝕜) : ∂[-y] f = -∂[y] f := ext fun _ => by simp [deriv_apply]

end Obs

end Jellium.Ground

namespace Jellium.Calculus

open Ground Obs

variable {E : Type*} [NormedAddCommGroup E] [NormedSpace ℝ E] (L L' : Point 2 →L[ℝ] E) (t t' : ℕ)
  (f : Obs E ℂ)

/-- The derivative `∂/∂x + (-1) ^ t i ∂/∂y` along the plane `L`. -/
noncomputable def wirtinger : Derivation ℂ (Obs E ℂ) (Obs E ℂ) :=
  ∂[L (.single 0 1)] + ((-1) ^ t * Complex.I) • ∂[L (.single 1 1)]

theorem wirtinger_apply :
    wirtinger L t f = ∂[L (.single 0 1)] f + ((-1) ^ t * Complex.I) • ∂[L (.single 1 1)] f := rfl

@[simp] theorem wirtinger_mod : wirtinger L (t % 2) = wirtinger L t := by
  simp only [wirtinger, ← neg_one_pow_eq_pow_mod_two]

/-- Conjugation exchanges the two derivatives. -/
theorem star_wirtinger : star (wirtinger L t f) = wirtinger L (t + 1) (star f) := by
  simp [wirtinger_apply, pow_succ]

theorem wirtinger_comm [FiniteDimensional ℝ E] :
    wirtinger L t (wirtinger L' t' f) = wirtinger L' t' (wirtinger L t f) := by
  simp only [wirtinger_apply, map_add, Derivation.map_smul, f.deriv_comm (L _) (L' _)]
  module

end Jellium.Calculus

end Calculus.Wirtinger

section Calculus.Form

/-! # Quadratic forms of complex variables with spins

A real quadratic form of complex variables has terms `u a * conj (u b)` and `u a * u b`. If it is
invariant under rotations and reflections of the plane, then after a rotation its coefficients are
real, and it splits into one form of the real parts and another of the imaginary parts.

As in the checker, a vector or matrix is a function of natural numbers, of which only the first `n`
count. The checker's `psd n A` says that the quadratic form of `A` is nonnegative. `A` need not be
symmetric. -/

open Finset Real
open scoped ComplexConjugate

namespace Jellium.Calculus

/-- The checker's functions return numbers, so they report that a condition holds by the value 1. -/
theorem of_flag {p : Prop} [Decidable p] (h : (if p then 1 else 0 : ℕ) = 1) : p :=
  one_ne_zero.ite_eq_left_iff.1 h

/-- The complex number of modulus one and argument `φ`. -/
noncomputable def cis (φ : ℝ) : ℂ := Complex.exp (φ * .I)

variable {φ ψ : ℝ}

@[simp] theorem cis_zero : cis 0 = 1 := by simp [cis]

@[simp] theorem cis_re : (cis φ).re = cos φ := Complex.exp_ofReal_mul_I_re φ

@[simp] theorem cis_im : (cis φ).im = sin φ := Complex.exp_ofReal_mul_I_im φ

@[simp] theorem norm_cis : ‖cis φ‖ = 1 := Complex.norm_exp_ofReal_mul_I φ

theorem cis_add : cis (φ + ψ) = cis φ * cis ψ := by simp [cis, add_mul, Complex.exp_add]

theorem cis_pow (n : ℕ) : cis φ ^ n = cis (n * φ) := by simp [cis, mul_assoc, Complex.exp_nat_mul]

theorem conj_cis : conj (cis φ) = cis (-φ) := by simp [Complex.ext_iff]

/-! ## Forms -/

/-- A real bilinear form on `ℂ ^ n`. The last index of `M` is zero or one. -/
def form (n : ℕ) (M : ℕ → ℕ → ℕ → ℂ) (u v : ℕ → ℂ) : ℝ :=
  ∑ a ∈ range n, ∑ b ∈ range n, (u a * (M a b 0 * conj (v b) + M a b 1 * v b)).re

variable {n : ℕ} {M M' : ℕ → ℕ → ℕ → ℂ} {u v : ℕ → ℂ}

theorem form_congr (h : ∀ a < n, ∀ b < n, ∀ t < 2, M a b t = M' a b t) :
    form n M u v = form n M' u v :=
  sum_congr rfl fun a ha => sum_congr rfl fun b hb => by
    --> ⊢ (u a * (M a b 0 * (starRingEnd ℂ) (v b) + M a b 1 * v b)).re = (u a * (M' a b 0 * (starRingEnd ℂ) (v b) + M' a b 1 * v b)).re
    simp_all only [mem_range, two_pos, one_lt_two]

/-- The form with separate vectors in its two terms. -/
def crossForm (n : ℕ) (M : ℕ → ℕ → ℕ → ℂ) (u v w : ℕ → ℂ) : ℝ :=
  ∑ a ∈ range n, ∑ b ∈ range n, (u a * (M a b 0 * conj (v b) + M a b 1 * w b)).re

/-- If `u` and `v` are `X ± i Y`, this is twice the sum of the forms of `X` and `Y`. So a positive
form also applies to features that are gradients at a further electron, the *spectator*. -/
theorem crossForm_add_nonneg (h : ∀ u, 0 ≤ form n M u u) :
    0 ≤ crossForm n M u u v + crossForm n M v v u := by
  refine (div_nonneg (add_nonneg (h (u + v)) (h (Complex.I • (u - v)))) zero_le_two).trans_eq ?_
  --> ⊢ (form n M (u + v) (u + v) + form n M (Complex.I • (u - v)) (Complex.I • (u - v))) / 2 = …
  simp only [crossForm, form, ← sum_add_distrib, sum_div]
  --> ⊢ ∑ x ∈ range n, ∑ i ∈ range n, (((u + v) x * (M x i 0 * (starRingEnd ℂ) ((u + v) i) + M x i 1 * (u + v) i)).re + ((Complex.I • (u - v)) x * (M x i 0 * (starRingEnd ℂ) ((Complex.I • (u - v)) i) + M x i 1 * (Complex.I • (u - v)) i)).re) / 2 = ∑ x ∈ range n, ∑ x_1 ∈ range n, ((u x * (M x x_1 0 * (starRingEnd ℂ) (u x_1) + M x x_1 1 * v x_1)).re + (v x * (M x x_1 0 * (starRingEnd ℂ) (v x_1) + M x x_1 1 * u x_1)).re)
  congr! 2
  --> a✝¹ : x✝¹ ∈ range n;  a✝ : x✝ ∈ range n
  --> ⊢ (((u + v) x✝¹ * (M x✝¹ x✝ 0 * (starRingEnd ℂ) ((u + v) x✝) + M x✝¹ x✝ 1 * (u + v) x✝)).re + ((Complex.I • (u - v)) x✝¹ * (M x✝¹ x✝ 0 * (starRingEnd ℂ) ((Complex.I • (u - v)) x✝) + M x✝¹ x✝ 1 * (Complex.I • (u - v)) x✝)).re) / 2 = (u x✝¹ * (M x✝¹ x✝ 0 * (starRingEnd ℂ) (u x✝) + M x✝¹ x✝ 1 * v x✝)).re + (v x✝¹ * (M x✝¹ x✝ 0 * (starRingEnd ℂ) (v x✝) + M x✝¹ x✝ 1 * u x✝)).re
  simp
  ring

open Numerics in
/-- Scaling its rows and columns alike keeps a matrix positive. -/
theorem psd_of_scaled {A B : ℕ → ℕ → ℝ} (h : psd n A) (s : ℕ → ℝ)
    (eq : ∀ a < n, ∀ b < n, B a b = s a * s b * A a b) : psd n B := fun x =>
  (h (s * x)).trans_eq <| sum_congr rfl fun a ha => sum_congr rfl fun b hb => by
    --> ⊢ (s * x) a * A a b * (s * x) b = x a * B a b * x b
    rw [eq a (mem_range.1 ha) b (mem_range.1 hb), Pi.mul_apply, Pi.mul_apply]
    --> ⊢ s a * x a * A a b * (s b * x b) = x a * (s a * s b * A a b) * x b
    ring

/-- The spin of the coefficient of `u a * conj (u b)`, or of `u a * u b`, in an invariant form. -/
def entrySpin (l : ℕ → ℕ) (a b t : ℕ) : ℤ := (-1) ^ t * l b - l a

open Numerics in
/-- An invariant form is positive if two real matrices are. The variable `u a` has the spin `l a`,
and `φ` is the direction of the bond or the wave. -/
theorem form_nonneg {A : ℕ → ℕ → ℕ → ℝ} (l : ℕ → ℕ)
    (h : ∀ v < 2, psd n fun a b => A a b 0 + (-1) ^ v * A a b 1)
    (eq : ∀ a < n, ∀ b < n, ∀ t < 2, M a b t = cis (entrySpin l a b t * φ) * A a b t) :
    0 ≤ form n M u u := by
  refine (add_nonneg (h 0 two_pos fun a => (cis (-(l a * φ)) * u a).re)
    (h 1 one_lt_two fun a => (cis (-(l a * φ)) * u a).im)).trans_eq ?_
  --> ⊢ ∑ i ∈ range n, ∑ j ∈ range n, (cis (-(↑(l i) * φ)) * u i).re * (fun a b => A a b 0 + (-1) ^ 0 * A a b 1) i j * (cis (-(↑(l j) * φ)) * u j).re + ∑ i ∈ range n, ∑ j ∈ range n, (cis (-(↑(l i) * φ)) * u i).im * (fun a b => A a b 0 + (-1) ^ 1 * A a b 1) i j * (cis (-(↑(l j) * φ)) * u j).im = form n M u u
  rw [form_congr eq]
  --> ⊢ … = form n (fun a b t => cis (↑(entrySpin l a b t) * φ) * ↑(A a b t)) u u
  simp only [form, ← sum_add_distrib]
  congr! 2
  --> a✝¹ : x✝¹ ∈ range n;  a✝ : x✝ ∈ range n
  --> ⊢ (cis (-(↑(l x✝¹) * φ)) * u x✝¹).re * (A x✝¹ x✝ 0 + (-1) ^ 0 * A x✝¹ x✝ 1) * (cis (-(↑(l x✝) * φ)) * u x✝).re + (cis (-(↑(l x✝¹) * φ)) * u x✝¹).im * (A x✝¹ x✝ 0 + (-1) ^ 1 * A x✝¹ x✝ 1) * (cis (-(↑(l x✝) * φ)) * u x✝).im = (u x✝¹ * (cis (↑(entrySpin l x✝¹ x✝ 0) * φ) * ↑(A x✝¹ x✝ 0) * (starRingEnd ℂ) (u x✝) + cis (↑(entrySpin l x✝¹ x✝ 1) * φ) * ↑(A x✝¹ x✝ 1) * u x✝)).re
  simp [entrySpin, sub_mul, cos_sub, sin_sub]
  ring

/-! ## Profiles -/

/-- A kernel in the plane, in the coordinates `z = tan θ * cis φ`. -/
structure Profile where
  /-- The kernel is proportional to `cis (spin * φ)`. -/
  spin : ℤ
  /-- Twice the power of `cos θ` that is taken out. -/
  order : ℕ
  /-- The degree of the trigonometric polynomial that is left. -/
  degree : ℕ
  /-- Its coefficients. -/
  coeff : ℕ → ℝ

/-- A profile's trigonometric polynomial. -/
noncomputable def Profile.radial (P : Profile) (θ : ℝ) : ℝ :=
  ∑ j ∈ range (P.degree + 1), P.coeff j * cos ((2 * j - P.degree) * θ - P.spin * (π / 2))

/-- The kernel that a profile stands for, at the point `tan θ * cis φ`. -/
noncomputable def Profile.value (P : Profile) (θ φ : ℝ) : ℂ :=
  cis (P.spin * φ) * (√(cos θ) ^ P.order * P.radial θ : ℝ)

end Jellium.Calculus

end Calculus.Form

section Calculus.Kernel

/-! # Algebraic kernels in the plane

Write a point as `z = x + i y`, and let `c = 1 / √(1 + ‖z‖ ^ 2)`. Our kernels are combinations of
derivatives of powers of `c`, and so polynomials in `√c`, `c z` and its conjugate. Unlike Gaussians
they can follow the tail of `1 / r`, and an inequality between them is one between polynomials on a
compact set. -/

open Finset
open scoped ComplexConjugate RealInnerProductSpace

namespace Jellium.Calculus

open Crystal (heading)
open Ground Obs

/-- A complex observable of one point in the plane. -/
abbrev Kernel := Obs (Point 2) ℂ

variable (r y : Point 2) (t m n p q seed a : ℕ) (K : Kernel)

/-- A point as a complex number, or as its conjugate if `t` is odd. -/
def coord : ℂ := r 0 + (-1) ^ t * .I * r 1

theorem coord_mul_coord : coord r 0 * coord r 1 = (‖r‖ ^ 2 : ℝ) := by
  simp only [coord, EuclideanSpace.real_norm_sq_eq, Fin.sum_univ_two]
  --> ⊢ (↑(r.ofLp 0) + (-1) ^ 0 * Complex.I * ↑(r.ofLp 1)) * (↑(r.ofLp 0) + (-1) ^ 1 * Complex.I * ↑(r.ofLp 1)) = ↑(r.ofLp 0 ^ 2 + r.ofLp 1 ^ 2)
  push_cast
  --> ⊢ … = ↑(r.ofLp 0) ^ 2 + ↑(r.ofLp 1) ^ 2
  linear_combination -(r 1 : ℂ) ^ 2 * Complex.I_sq

theorem exists_heading : ∃ φ, r = ‖r‖ • heading φ := by
  obtain ⟨z, rfl⟩ := Complex.orthonormalBasisOneI.repr.surjective r
  --> z : ℂ  ⊢ ∃ φ, Complex.orthonormalBasisOneI.repr z = ‖Complex.orthonormalBasisOneI.repr z‖ • heading φ
  exact ⟨z.arg, by ext k; /-> k : Fin 2  ⊢ (Complex.orthonormalBasisOneI.repr z).ofLp k = (‖Complex.orthonormalBasisOneI.repr z‖ • heading z.arg).ofLp k -/ fin_cases k <;> simp [heading]⟩

theorem coord_heading {φ : ℝ} (x : ℝ) :
    coord (x • heading φ) 0 = x * cis φ ∧ coord (x • heading φ) 1 = x * cis (-φ) := by
  simp [coord, heading, Complex.ext_iff, -Complex.ofReal_cos, -Complex.ofReal_sin]

theorem height_sq : height r ^ 2 * (1 + ‖r‖ ^ 2) = 1 := by
  rw [height_apply, inv_pow, Real.sq_sqrt (by positivity), inv_mul_cancel₀ (by positivity)]

theorem hasFDerivAt_sqrt_height : ∃ f' : Point 2 →L[ℝ] ℝ, HasFDerivAt (fun r => √(height r)) f' r ∧
    ∀ y, f' y = -2⁻¹ * (√(height r) * (height r * bearing y r)) := by
  have pos := height_pos r
  --> pos : 0 < height r
  refine ⟨_, (height.differentiable r).hasFDerivAt.sqrt pos.ne', fun y => ?_⟩
  --> y : Point 2
  --> ⊢ ((1 / (2 * √(height r))) • fderiv ℝ (⇑height) r) y = -2⁻¹ * (√(height r) * (height r * (bearing y) r))
  simp only [smul_apply, ← Obs.deriv_apply, deriv_height, neg_apply, mul_apply, pow_apply,
    smul_eq_mul]
  --> ⊢ 1 / (2 * √(height r)) * -(height r ^ 2 * (bearing y) r) = -2⁻¹ * (√(height r) * (height r * (bearing y) r))
  field_simp
  --> ⊢ -(height r * (bearing y) r) = -(√(height r) ^ 2 * (bearing y) r)
  rw [Real.sq_sqrt pos.le, mul_comm]

/-- The kernel `√c`. -/
noncomputable def radix : Kernel := ofReal ⟨fun r => √(height r), fun k => by
  --> ⊢ IsTameTo k fun x r => √(height r)
  choose f' deriv eq using hasFDerivAt_sqrt_height
  --> f' : Point 2 → Point 2 →L[ℝ] ℝ;  deriv : ∀ (r : Point 2), HasFDerivAt (fun r => √(height r)) (f' r) r
  --> eq : ∀ (r y : Point 2), (f' r) y = -2⁻¹ * (√(height r) * (height r * (bearing y) r))
  induction k with
  | zero =>
    --> ⊢ IsTameTo 0 fun x r => √(height r)
    obtain ⟨C, -, le⟩ := (height (F := Point 2)).exists_le
    --> C : ℝ;  le : ∀ (x : Point 2), height x ≤ C
    exact ⟨√C, fun _ r => (abs_of_nonneg (Real.sqrt_nonneg _)).trans_le (Real.sqrt_le_sqrt (le r))⟩
  | succ k ih =>
    --> ih : IsTameTo k fun x r => √(height r)  ⊢ IsTameTo (k + 1) fun x r => √(height r)
    refine ih.succ (fun _ => deriv) fun y => ?_
    --> ⊢ IsTameTo k fun a x => (f' x) y
    simpa only [eq] using (IsTameTo.const k _).mul
      (ih.mul ((height.isTame _ k).mul ((bearing y).isTame _ k)))⟩

/-- The kernel `c z`, or its conjugate if `t` is odd. -/
noncomputable def arrow : Kernel :=
  ofReal (bearing (.single 0 1)) + ((-1) ^ t * Complex.I) • ofReal (bearing (.single 1 1))

theorem radix_apply : radix r = √(height r) := rfl

theorem radix_sq : radix r ^ 2 = height r := by
  rw [radix_apply, ← Complex.ofReal_pow, Real.sq_sqrt (height_pos r).le]

theorem arrow_apply : arrow t r = coord r t * height r := by
  simp [arrow, bearing_apply, coord, EuclideanSpace.inner_single_left]
  --> ⊢ ↑(r.ofLp 0) * ↑(height r) + (-1) ^ t * Complex.I * (↑(r.ofLp 1) * ↑(height r)) = (↑(r.ofLp 0) + (-1) ^ t * Complex.I * ↑(r.ofLp 1)) * ↑(height r)
  ring

theorem star_radix : star radix = radix := ext fun _ => Complex.conj_ofReal _

theorem star_arrow : star (arrow 0) = arrow 1 ∧ star (arrow 1) = arrow 0 := by
  constructor <;> ext <;> simp [arrow]

/-- The equation of the hemisphere, `‖c z‖ ^ 2 + c ^ 2 = 1`. -/
theorem arrow_mul_arrow : arrow 0 r * arrow 1 r = 1 - (radix r ^ 2) ^ 2 := by
  rw [arrow_apply, arrow_apply, mul_mul_mul_comm, coord_mul_coord, radix_sq]
  --> ⊢ ↑(‖r‖ ^ 2) * (↑(height r) * ↑(height r)) = 1 - ↑(height r) ^ 2
  norm_cast
  --> ⊢ ‖r‖ ^ 2 * (height r * height r) = 1 - height r ^ 2
  linarith [height_sq r]

/-- The derivative of a kernel that raises its spin, or lowers it if `t` is odd. -/
noncomputable abbrev ladder : Derivation ℂ Kernel Kernel := wirtinger (.id ℝ _) t

theorem ladder_radix : ladder t radix r = -2⁻¹ * radix r ^ 3 * arrow t r := by
  obtain ⟨f', deriv, eq⟩ := hasFDerivAt_sqrt_height r
  --> f' : Point 2 →L[ℝ] ℝ;  deriv : HasFDerivAt (fun r => √(height r)) f' r
  --> eq : ∀ (y : Point 2), f' y = -2⁻¹ * (√(height r) * (height r * (bearing y) r))
  have (y : Point 2) : ∂[y] radix r = f' y :=
    congr($((Complex.ofRealCLM.hasFDerivAt.comp r deriv).fderiv) y)
  simp [wirtinger_apply, this, eq, arrow, ← radix_apply, ← radix_sq]
  --> ⊢ -(2⁻¹ * (radix r * (radix r ^ 2 * ↑((bearing (EuclideanSpace.single 0 1)) r)))) + -((-1) ^ t * Complex.I * (2⁻¹ * (radix r * (radix r ^ 2 * ↑((bearing (EuclideanSpace.single 1 1)) r))))) = -(2⁻¹ * radix r ^ 3 * (↑((bearing (EuclideanSpace.single 0 1)) r) + (-1) ^ t * Complex.I * ↑((bearing (EuclideanSpace.single 1 1)) r)))
  ring

theorem ladder_arrow (t' : ℕ) : ladder t (arrow t') r =
    radix r ^ 2 * (1 - (-1) ^ t * (-1) ^ t' - arrow t r * arrow t' r) := by
  have (y z : Point 2) : ∂[y] (bearing z) r = ⟪z, r⟫ * ∂[y] height r + height r * ⟪z, y⟫ :=
    congr($(((innerSL ℝ z).hasFDerivAt.mul (height.differentiable r).hasFDerivAt).fderiv) y)
  simp [wirtinger_apply, arrow, this, deriv_height, bearing_apply, radix_sq,
    EuclideanSpace.inner_single_left]
  linear_combination (-1) ^ t * (-1) ^ t' * (height r : ℂ) * Complex.I_sq

/-- The logarithmic derivative of a power. -/
theorem deriv_pow_apply (D : Derivation ℂ Kernel Kernel) {c : ℂ} (h : D K r = c * K r) :
    D (K ^ n) r = n * c * K r ^ n := by
  induction n with
  --> ⊢ (D (K ^ 0)) r = ↑0 * c * K r ^ 0
  | zero => simp
  --> ih : (D (K ^ n)) r = ↑n * c * K r ^ n  ⊢ (D (K ^ (n + 1))) r = ↑(n + 1) * c * K r ^ (n + 1)
  | succ n ih => simp [pow_succ, -Derivation.leibniz_pow, ih, h]; /-> ⊢ K r ^ n * (c * K r) + K r * (↑n * c * K r ^ n) = (↑n + 1) * c * (K r ^ n * K r) -/ ring

theorem ladder_radix_pow_mul : ladder t (radix ^ p * arrow t ^ a) =
    (-(p / 2 + a) : ℂ) • (radix ^ (p + 2) * arrow t ^ (a + 1)) := by
  ext r
  --> r : Point 2
  --> ⊢ ((ladder t) (radix ^ p * arrow t ^ a)) r = (-(↑p / 2 + ↑a) • (radix ^ (p + 2) * arrow t ^ (a + 1))) r
  have first := deriv_pow_apply r p radix (ladder t) (c := -2⁻¹ * radix r ^ 2 * arrow t r)
    (by rw [ladder_radix]; /-> ⊢ -2⁻¹ * radix r ^ 3 * (arrow t) r = -2⁻¹ * radix r ^ 2 * (arrow t) r * radix r -/ ring)
  --> first : ((ladder t) (radix ^ p)) r = ↑p * (-2⁻¹ * radix r ^ 2 * (arrow t) r) * radix r ^ p
  have second := deriv_pow_apply r a (arrow t) (ladder t) (c := -radix r ^ 2 * arrow t r)
    (by simp [ladder_arrow, ← mul_pow, mul_assoc])
  --> second : ((ladder t) (arrow t ^ a)) r = ↑a * (-radix r ^ 2 * (arrow t) r) * (arrow t) r ^ a
  simp [-Derivation.leibniz_pow, first, second]
  --> ⊢ -(radix r ^ p * (↑a * (radix r ^ 2 * (arrow t) r) * (arrow t) r ^ a)) + -((arrow t) r ^ a * (↑p * (2⁻¹ * radix r ^ 2 * (arrow t) r) * radix r ^ p)) = (-↑a + -(↑p / 2)) * (radix r ^ (p + 2) * (arrow t) r ^ (a + 1))
  ring

/-- The monomials of which kernels are made. -/
noncomputable def monomial (p a b : ℕ) : Kernel := radix ^ p * arrow 0 ^ a * arrow 1 ^ b

/-- The derivative of a monomial is a sum of two others. -/
theorem ladder_monomial (b : ℕ) : ladder 0 (monomial p a b) =
    (b - a - p / 2 : ℂ) • monomial (p + 2) (a + 1) b +
      (2 * b : ℂ) • monomial (p + 6) a (b - 1) := by
  ext r
  --> r : Point 2  ⊢ ((ladder 0) (monomial p a b)) r = (… + …) r
  have sphere := arrow_mul_arrow r
  --> sphere : (arrow 0) r * (arrow 1) r = 1 - (radix r ^ 2) ^ 2
  rw [monomial, Derivation.leibniz, ladder_radix_pow_mul, Derivation.leibniz_pow,
    ← Nat.cast_smul_eq_nsmul ℂ]
  --> ⊢ ((radix ^ p * arrow 0 ^ a) • ↑b • arrow 1 ^ (b - 1) • (ladder 0) (arrow 1) + arrow 1 ^ b • -(↑p / 2 + ↑a) • (radix ^ (p + 2) * arrow 0 ^ (a + 1))) r = …
  rcases b with _ | b <;> simp [monomial, ladder_arrow, -mul_eq_mul_right_iff]
  --> ⊢ (-↑a + -(↑p / 2)) * (radix r ^ (p + 2) * (arrow 0) r ^ (a + 1)) = (-↑a - ↑p / 2) * (radix r ^ (p + 2) * (arrow 0) r ^ (a + 1))
  · ring
  --> ⊢ (↑b + 1) * (radix r ^ p * (arrow 0) r ^ a * ((arrow 1) r ^ b * (radix r ^ 2 * (1 + 1 - (arrow 0) r * (arrow 1) r)))) + (-↑a + -(↑p / 2)) * ((arrow 1) r ^ (b + 1) * (radix r ^ (p + 2) * (arrow 0) r ^ (a + 1))) = (↑b + 1 - ↑a - ↑p / 2) * (radix r ^ (p + 2) * (arrow 0) r ^ (a + 1) * (arrow 1) r ^ (b + 1)) + 2 * (↑b + 1) * (radix r ^ (p + 6) * (arrow 0) r ^ a * (arrow 1) r ^ b)
  · linear_combination -2 * (b + 1) * radix r ^ (p + 2) * arrow 0 r ^ a * arrow 1 r ^ b * sphere

/-! ## Jets -/

/-- Raises the spin `p` times, and lowers it `q` times. -/
noncomputable def jet : Module.End ℂ Kernel :=
  (ladder 0).toLinearMap ^ p * (ladder 1).toLinearMap ^ q

@[simp] theorem jet_zero : jet 0 0 K = K := rfl

theorem jet_jet : jet p q (jet m n K) = jet (m + p) (n + q) K := by
  have : Commute (ladder 1).toLinearMap (ladder 0).toLinearMap :=
    LinearMap.ext fun _ => wirtinger_comm ..
  simp only [← Module.End.mul_apply, jet, (this.pow_pow q m).mul_mul_mul_comm, ← pow_add, add_comm]

theorem jet_succ_left : jet (p + 1) q K = ladder 0 (jet p q K) := (jet_jet p q 1 0 K).symm

theorem jet_succ_right : jet p (q + 1) K = ladder 1 (jet p q K) := (jet_jet p q 0 1 K).symm

/-- To prove something of all jets, follow it through one derivative of each sign. -/
theorem jet_induction {P : ℕ → ℕ → Kernel → Prop} (zero : P 0 0 K)
    (left : ∀ p q K, P p q K → P (p + 1) q (ladder 0 K))
    (right : ∀ p q K, P p q K → P p (q + 1) (ladder 1 K)) : P p q (jet p q K) := by
  induction p with
  --> ⊢ P 0 q ((jet 0 q) K)
  | zero => induction q <;> simp_all [jet_succ_right]
  --> ih : P p q ((jet p q) K)  ⊢ P (p + 1) q ((jet (p + 1) q) K)
  | succ p ih => simp_all [jet_succ_left]

theorem star_jet : star (jet p q K) = jet q p (star K) :=
  jet_induction p q K (P := fun p q K' => star K' = jet q p (star K)) rfl
    (fun _ _ _ h => by rw [star_wirtinger, h, jet_succ_right])
    fun _ _ _ h => by rw [star_wirtinger, h, jet_succ_left, ← wirtinger_mod]

/-- The coefficients of the jets of `radix ^ seed`. Their signs alternate, so nothing cancels. -/
noncomputable def jetCoeff (seed : ℕ) : ℕ → ℕ → ℕ → ℝ
  | 0, n, k => if k = 0 then ∏ j ∈ range n, -(seed / 2 + 2 * j : ℝ) else 0
  | m + 1, n, k => (if k = 0 then 0 else 2 * (n + 1 - k : ℕ) * jetCoeff seed m n (k - 1)) -
      (seed / 2 + 2 * (m + k)) * jetCoeff seed m n k

theorem jetCoeff_eq_zero {m n k : ℕ} (h : m < k ∨ n < k) : jetCoeff seed m n k = 0 := by
  induction m generalizing k with
  --> h : 0 < k ∨ n < k  ⊢ jetCoeff seed 0 n k = 0
  | zero => exact ite_eq_right (by omega)
  | succ m ih =>
    --> ih : ∀ {k : ℕ}, m < k ∨ n < k → jetCoeff seed m n k = 0;  h : m + 1 < k ∨ n < k
    --> ⊢ jetCoeff seed (m + 1) n k = 0
    rw [jetCoeff, ih (k := k) (by omega)]
    --> ⊢ (if k = 0 then 0 else 2 * ↑(n + 1 - k) * jetCoeff seed m n (k - 1)) - (↑seed / 2 + 2 * (↑m + ↑k)) * 0 = 0
    rcases h with h | h
    --> h : m + 1 < k
    · simp [ih (k := k - 1) (by omega)]
    --> h : n < k
    · simp [Nat.sub_eq_zero_of_le h]

/-- All the derivatives of a power of `radix`, in closed form. -/
theorem jet_radix_pow : jet m n (radix ^ seed) = ∑ k ∈ range (min m n + 1),
    (jetCoeff seed m n k : ℂ) • monomial (seed + 2 * (m + n) + 4 * k) (m - k) (n - k) := by
  rw [← eventually_constant_sum (fun k hk => by
    --> k : ℕ;  hk : k ≥ min m n + 1
    --> ⊢ ↑(jetCoeff seed m n k) • monomial (seed + 2 * (m + n) + 4 * k) (m - k) (n - k) = 0
    simp [jetCoeff_eq_zero seed (min_lt_iff.1 hk)]) (show min m n + 1 ≤ m + 1 by simp)]
  --> ⊢ (jet m n) (radix ^ seed) = ∑ k ∈ range (m + 1), …
  induction m with
  | zero =>
    -- As long as we only lower the spin, there is a single monomial.
    --> ⊢ (jet 0 n) (radix ^ seed) = ∑ k ∈ range (0 + 1), ↑(jetCoeff seed 0 n k) • monomial (seed + 2 * (0 + n) + 4 * k) (0 - k) (n - k)
    simp only [zero_add, sum_range_one, jetCoeff, monomial, Nat.sub_zero, pow_zero, mul_one]
    --> ⊢ (jet 0 n) (radix ^ seed) = ↑(if True then ∏ j ∈ range n, -(↑seed / 2 + 2 * ↑j) else 0) • (radix ^ (seed + 2 * n + 4 * 0) * arrow 1 ^ n)
    induction n with
    --> ⊢ (jet 0 0) (radix ^ seed) = ↑(if True then ∏ j ∈ range 0, -(↑seed / 2 + 2 * ↑j) else 0) • (radix ^ (seed + 2 * 0 + 4 * 0) * arrow 1 ^ 0)
    | zero => simp
    | succ n ih =>
      --> ih : (jet 0 n) (radix ^ seed) = ↑(if True then ∏ j ∈ range n, -(↑seed / 2 + 2 * ↑j) else 0) • (radix ^ (seed + 2 * n + 4 * 0) * arrow 1 ^ n)
      --> ⊢ (jet 0 (n + 1)) (radix ^ seed) = ↑(if True then ∏ j ∈ range (n + 1), -(↑seed / 2 + 2 * ↑j) else 0) • (radix ^ (seed + 2 * (n + 1) + 4 * 0) * arrow 1 ^ (n + 1))
      rw [jet_succ_right, ih, Derivation.map_smul, ladder_radix_pow_mul, smul_smul, prod_range_succ]
      --> ⊢ (↑(if True then ∏ j ∈ range n, -(↑seed / 2 + 2 * ↑j) else 0) * -(↑(seed + 2 * n + 4 * 0) / 2 + ↑n)) • (radix ^ (seed + 2 * n + 4 * 0 + 2) * arrow 1 ^ (n + 1)) = ↑(if True then (∏ x ∈ range n, -(↑seed / 2 + 2 * ↑x)) * -(↑seed / 2 + 2 * ↑n) else 0) • …
      congr 1
      --> ⊢ … * -(↑(seed + 2 * n + 4 * 0) / 2 + ↑n) = …
      simp only [ite_true]
      --> ⊢ ↑(∏ j ∈ range n, -(↑seed / 2 + 2 * ↑j)) * -(↑(seed + 2 * n + 4 * 0) / 2 + ↑n) = ↑((∏ j ∈ range n, -(↑seed / 2 + 2 * ↑j)) * -(↑seed / 2 + 2 * ↑n))
      push_cast
      --> ⊢ (∏ x ∈ range n, -(↑seed / 2 + 2 * ↑x)) * -((↑seed + 2 * ↑n + 0) / 2 + ↑n) = (∏ x ∈ range n, -(↑seed / 2 + 2 * ↑x)) * -(↑seed / 2 + 2 * ↑n)
      ring
  | succ m ih =>
    -- Raising it sends term `k` to the terms `k` and `k + 1`, as in the recursion of `jetCoeff`.
    --> ih : (jet m n) (radix ^ seed) = ∑ k ∈ range (m + 1), ↑(jetCoeff seed m n k) • monomial (seed + 2 * (m + n) + 4 * k) (m - k) (n - k)
    --> ⊢ (jet (m + 1) n) (radix ^ seed) = ∑ k ∈ range (m + 1 + 1), ↑(jetCoeff seed (m + 1) n k) • monomial (seed + 2 * (m + 1 + n) + 4 * k) (m + 1 - k) (n - k)
    simp only [jetCoeff, Complex.ofReal_sub, sub_smul, sum_sub_distrib]
    --> ⊢ (jet (m + 1) n) (radix ^ seed) = ∑ x ∈ range (m + 1 + 1), ↑(if x = 0 then 0 else 2 * ↑(n + 1 - x) * jetCoeff seed m n (x - 1)) • monomial (seed + 2 * (m + 1 + n) + 4 * x) (m + 1 - x) (n - x) - ∑ x ∈ range (m + 1 + 1), ↑((↑seed / 2 + 2 * (↑m + ↑x)) * jetCoeff seed m n x) • monomial (seed + 2 * (m + 1 + n) + 4 * x) (m + 1 - x) (n - x)
    rw [sum_range_succ' _ (m + 1), sum_range_succ _ (m + 1),
      jetCoeff_eq_zero seed (.inl m.lt_add_one), jet_succ_left, ih, map_sum]
    simp only [ite_true, mul_zero, Complex.ofReal_zero, zero_smul, add_zero, ← sum_sub_distrib]
    --> ⊢ ∑ x ∈ range (m + 1), (ladder 0) (↑(jetCoeff seed m n x) • monomial (seed + 2 * (m + n) + 4 * x) (m - x) (n - x)) = ∑ x ∈ range (m + 1), (↑(if x + 1 = 0 then 0 else 2 * ↑(n + 1 - (x + 1)) * jetCoeff seed m n (x + 1 - 1)) • monomial (seed + 2 * (m + 1 + n) + 4 * (x + 1)) (m + 1 - (x + 1)) (n - (x + 1)) - …)
    refine sum_congr rfl fun k hk => ?_
    --> k : ℕ;  hk : k ∈ range (m + 1)
    --> ⊢ (ladder 0) (↑(jetCoeff seed m n k) • monomial (seed + 2 * (m + n) + 4 * k) (m - k) (n - k)) = ↑(if k + 1 = 0 then 0 else 2 * ↑(n + 1 - (k + 1)) * jetCoeff seed m n (k + 1 - 1)) • monomial (seed + 2 * (m + 1 + n) + 4 * (k + 1)) (m + 1 - (k + 1)) (n - (k + 1)) - ↑((↑seed / 2 + 2 * (↑m + ↑k)) * jetCoeff seed m n k) • monomial (seed + 2 * (m + 1 + n) + 4 * k) (m + 1 - k) (n - k)
    rw [mem_range_succ_iff] at hk
    --> hk : k ≤ m
    rcases lt_or_ge n k with big | small
    --> big : n < k
    · simp [jetCoeff_eq_zero seed (.inr big)]
    --> small : k ≤ n
    rw [Derivation.map_smul, ladder_monomial, Nat.sub_add_comm hk, Nat.sub_sub,
      show seed + 2 * (m + 1 + n) + 4 * (k + 1) = seed + 2 * (m + n) + 4 * k + 6 by ring,
      show seed + 2 * (m + 1 + n) + 4 * k = seed + 2 * (m + n) + 4 * k + 2 by ring]
    --> ⊢ ↑(jetCoeff seed m n k) • ((↑(n - k) - ↑(m - k) - ↑(seed + 2 * (m + n) + 4 * k) / 2) • monomial (seed + 2 * (m + n) + 4 * k + 2) (m - k + 1) (n - k) + (2 * ↑(n - k)) • monomial (seed + 2 * (m + n) + 4 * k + 6) (m - k) (n - (k + 1))) = … • monomial (seed + 2 * (m + n) + 4 * k + 6) (m + 1 - (k + 1)) (n - (k + 1)) - … • monomial (seed + 2 * (m + n) + 4 * k + 2) (m - k + 1) (n - k)
    push_cast [k.add_one_ne_zero, ite_false, hk, small]
    --> ⊢ ↑(jetCoeff seed m n k) • ((↑n - ↑k - (↑m - ↑k) - (↑seed + 2 * (↑m + ↑n) + 4 * ↑k) / 2) • … + (2 * (↑n - ↑k)) • …) = (2 * (↑n - ↑k) * ↑(jetCoeff seed m n k)) • monomial (seed + 2 * (m + n) + 4 * k + 6) (m - k) (n - (k + 1)) - ((↑seed / 2 + 2 * (↑m + ↑k)) * ↑(jetCoeff seed m n k)) • …
    module

/-- Each derivative changes the parity. -/
theorem jet_radix_pow_neg :
    jet m n (radix ^ seed) (-r) = (-1) ^ (m + n) * jet m n (radix ^ seed) r := by
  have step (t c K) (h : pull (-.id ℝ _) 0 K = (-1 : ℂ) ^ c • K) :
      pull (-.id ℝ _) 0 (ladder t K) = (-1 : ℂ) ^ (c + 1) • ladder t K := by
    rw [pow_succ', mul_smul, ← Derivation.map_smul, ← h]
    --> ⊢ … = -1 • (ladder t) ((pull (-ContinuousLinearMap.id ℝ (Point 2)) 0) K)
    simp [wirtinger_apply]
  --> step : ∀ (t c : ℕ) (K : Obs (Point 2) ℂ), (pull (-ContinuousLinearMap.id ℝ (Point 2)) 0) K = (-1) ^ c • K → (pull (-ContinuousLinearMap.id ℝ (Point 2)) 0) ((ladder t) K) = (-1) ^ (c + 1) • (ladder t) K
  simpa using congr($(jet_induction m n (radix ^ seed)
    (P := fun m n K => pull (-.id ℝ _) 0 K = (-1 : ℂ) ^ (m + n) • K)
    (by ext; simp [radix_apply, height_apply]) (fun m n => add_right_comm m n 1 ▸ step 0 _)
    fun _ _ => step 1 _) r)

/-- At the origin, only the jets of spin zero survive. -/
theorem jet_radix_pow_zero :
    jet m n (radix ^ seed) 0 = if m = n then (jetCoeff seed m m m : ℂ) else 0 := by
  have (p a b : ℕ) : monomial p a b 0 = if a + b = 0 then 1 else 0 := by
    rw [← zero_pow_eq, pow_add]
    --> ⊢ (monomial p a b) 0 = 0 ^ a * 0 ^ b
    simp [monomial, radix_apply, height_apply, arrow_apply, coord]
  rw [jet_radix_pow, _root_.sum_apply, sum_range_succ,
    sum_eq_zero fun k hk => by simp [this]; /-> k : ℕ;  hk : k ∈ range (min m n)  ⊢ m - k = 0 → n - k = 0 → jetCoeff seed m n k = 0 -/ grind]
  --> ⊢ 0 + (↑(jetCoeff seed m n (min m n)) • monomial (seed + 2 * (m + n) + 4 * min m n) (m - min m n) (n - min m n)) 0 = …
  simp [this]
  --> ⊢ (if m - min m n = 0 ∧ n - min m n = 0 then ↑(jetCoeff seed m n (min m n)) else 0) = …
  grind

/-! ## Modes -/

/-- A basis of the polynomials in `c ^ 2`, times `radix ^ seed`. The Laplacian takes each mode to
minus the next but one. For the seed `2` they start with `c` and `c ^ 3`, and mode `a` has the
Fourier transform `2 π k ^ (a - 1) exp (-k)`. -/
noncomputable def mode : Kernel :=
  (-1 : ℂ) ^ (a / 2) • jet (a / 2) (a / 2) (radix ^ (seed + 4 * (a % 2)))

theorem jet_mode : jet p q (mode seed a) =
    (-1 : ℂ) ^ (a / 2) • jet (p + a / 2) (q + a / 2) (radix ^ (seed + 4 * (a % 2))) := by
  rw [mode, map_smul, jet_jet, add_comm p, add_comm q]

variable (low length : ℕ) (w : ℕ → ℝ)

/-- A real combination of consecutive modes. All the kernels of a certificate are built from
derivatives of these, with weights `w` from the data. -/
noncomputable def radial : Kernel := ∑ i ∈ range length, (w i : ℂ) • mode seed (low + i)

@[simp] theorem star_radial : star (radial seed low length w) = radial seed low length w := by
  simp [radial, mode, star_jet, star_radix, -Complex.coe_smul]

theorem jet_radial_apply : jet p q (radial seed low length w) r =
    ∑ i ∈ range length, w i * jet p q (mode seed (low + i)) r := by
  simp only [radial, map_sum, map_smul, _root_.sum_apply, smul_apply, smul_eq_mul]

theorem jet_radial_neg : jet p q (radial seed low length w) (-r) =
    (-1) ^ (p + q) * jet p q (radial seed low length w) r := by
  simp only [jet_radial_apply, jet_mode, smul_apply, smul_eq_mul, jet_radix_pow_neg, mul_sum]
  --> ⊢ ∑ x ∈ range length, ↑(w x) * ((-1) ^ ((low + x) / 2) * ((-1) ^ (p + (low + x) / 2 + (q + (low + x) / 2)) * ((jet (p + (low + x) / 2) (q + (low + x) / 2)) (radix ^ (seed + 4 * ((low + x) % 2)))) r)) = ∑ i ∈ range length, (-1) ^ (p + q) * (↑(w i) * ((-1) ^ ((low + i) / 2) * ((jet (p + (low + i) / 2) (q + (low + i) / 2)) (radix ^ (seed + 4 * ((low + i) % 2)))) r))
  refine sum_congr rfl fun i _ => ?_
  --> i : ℕ;  x✝ : i ∈ range length
  --> ⊢ ↑(w i) * ((-1) ^ ((low + i) / 2) * ((-1) ^ (p + (low + i) / 2 + (q + (low + i) / 2)) * …)) = (-1) ^ (p + q) * (↑(w i) * ((-1) ^ ((low + i) / 2) * ((jet (p + (low + i) / 2) (q + (low + i) / 2)) (radix ^ (seed + 4 * ((low + i) % 2)))) r))
  rw [add_add_add_comm, pow_add _ (p + q), (Even.add_self _).neg_one_pow]
  --> ⊢ ↑(w i) * ((-1) ^ ((low + i) / 2) * ((-1) ^ (p + q) * 1 * …)) = …
  ring

/-- The Laplacian to the power `p`, at the origin. -/
noncomputable def origin : ℝ := ∑ i ∈ range length, w i * ((-1) ^ ((low + i) / 2) * jetCoeff
  (seed + 4 * ((low + i) % 2)) (p + (low + i) / 2) (p + (low + i) / 2) (p + (low + i) / 2))

theorem jet_radial_zero : jet p q (radial seed low length w) 0 =
    if p = q then (origin p seed low length w : ℂ) else 0 := by
  simp [jet_radial_apply, jet_mode, jet_radix_pow_zero, origin]

end Jellium.Calculus

end Calculus.Kernel

section Calculus.Fourier

/-! # The Fourier transforms of the modes

The potential of a charge at the height `h` has the spectrum `exp (-h k) / (2 π k)`. Differentiating
it along the plane and in `h` shows that the modes with the seed `2` multiply this by the powers of
`k`. Read backwards, the same formula damps `1 / r`, and gives their integrals and potentials. -/

open Filter MeasureTheory Real Set Topology
open scoped RealInnerProductSpace

namespace Jellium.Calculus

open Crystal (heading slant)
open Ground

variable {h : ℝ} {K W g w : Point 2 → ℂ}

@[fun_prop] theorem continuous_cis : Continuous cis := by unfold cis; fun_prop

theorem integrable_mul_cis {α : Type*} [MeasurableSpace α] {μ : Measure α} {g : α → ℂ} {θ : α → ℝ}
    (hg : Integrable g μ) (hθ : Measurable θ := by fun_prop) :
    Integrable (fun a => g a * cis (θ a)) μ :=
  hg.mul_bdd (continuous_cis.measurable.comp hθ).aestronglyMeasurable
    (.of_forall fun _ => norm_cis.le)

/-- `K` is a superposition of plane waves with the amplitudes `g`. -/
structure HasWaves (K g : Point 2 → ℂ) : Prop where
  integrable : Integrable g
  eq (r : Point 2) : K r = ∫ k, g k * cis ⟪k, r⟫

namespace HasWaves

theorem const_mul (h : HasWaves K g) (c : ℂ) : HasWaves (c * K ·) (c * g ·) :=
  ⟨h.1.const_mul c, fun r => by simp only [h.eq, mul_assoc, integral_const_mul]⟩

theorem add (h : HasWaves K g) (h' : HasWaves W w) : HasWaves (K + W) (g + w) :=
  ⟨h.1.add h'.1, fun r => by
    --> ⊢ (K + W) r = ∫ (k : Point 2), (g + w) k * cis ⟪k, r⟫
    simp only [Pi.add_apply, h.eq, h'.eq, add_mul]
    --> ⊢ (∫ (k : Point 2), g k * cis ⟪k, r⟫) + ∫ (k : Point 2), w k * cis ⟪k, r⟫ = ∫ (k : Point 2), g k * cis ⟪k, r⟫ + w k * cis ⟪k, r⟫
    rw [integral_add (integrable_mul_cis h.1) (integrable_mul_cis h'.1)]⟩

protected theorem sum {n : ℕ} {K : ℕ → Kernel} {g : ℕ → Point 2 → ℂ} (c : ℕ → ℝ)
    (h : ∀ i < n, HasWaves (K i) (g i)) : HasWaves ⇑(∑ i ∈ Finset.range n, (c i : ℂ) • K i)
      fun k => ∑ i ∈ Finset.range n, c i * g i k := by
  induction n with
  --> h : ∀ i < 0, HasWaves (⇑(K i)) (g i)
  --> ⊢ HasWaves ⇑(∑ i ∈ Finset.range 0, ↑(c i) • K i) fun k => ∑ i ∈ Finset.range 0, ↑(c i) * g i k
  | zero => exact ⟨by simp, by simp⟩
  | succ n ih =>
    --> ih : (∀ i < n, HasWaves (⇑(K i)) (g i)) → HasWaves ⇑(∑ i ∈ Finset.range n, ↑(c i) • K i) fun k => ∑ i ∈ Finset.range n, ↑(c i) * g i k
    --> h : ∀ i < n + 1, HasWaves (⇑(K i)) (g i)
    --> ⊢ HasWaves ⇑(∑ i ∈ Finset.range (n + 1), ↑(c i) • K i) fun k => ∑ i ∈ Finset.range (n + 1), ↑(c i) * g i k
    simp only [Finset.sum_range_succ]
    --> ⊢ HasWaves ⇑(∑ i ∈ Finset.range n, ↑(c i) • K i + ↑(c n) • K n) fun k => ∑ i ∈ Finset.range n, ↑(c i) * g i k + ↑(c n) * g n k
    exact (ih fun i hi => h i (by omega)).add ((h n n.lt_succ_self).const_mul _)

/-- A derivative along `y` multiplies the amplitudes by `i ⟪k, y⟫`. -/
theorem deriv {K : Kernel} (h : HasWaves K g) (int : Integrable fun k => ‖g k‖ * ‖k‖)
    (y : Point 2) : HasWaves (∂[y] K) fun k => g k * (⟪k, y⟫ * .I) := by
  have measurable := h.1.1
  --> measurable : AEStronglyMeasurable g volume
  have key (r) := hasDerivAt_integral_of_dominated_loc_of_deriv_le (x₀ := 0)
    (F := fun t k => g k * cis (⟪k, r⟫ + t * ⟪k, y⟫))
    (F' := fun t k => g k * (⟪k, y⟫ * .I) * cis (⟪k, r⟫ + t * ⟪k, y⟫)) univ_mem
    (.of_forall fun _ => (integrable_mul_cis h.1).1) (integrable_mul_cis h.1) (by fun_prop)
    (.of_forall fun k _ _ => by grw [mul_assoc ‖g k‖, ← abs_real_inner_le_norm]; /-> r k : Point 2;  x✝¹ : ℝ;  x✝ : x✝¹ ∈ univ  ⊢ ‖g k * (↑⟪k, y⟫ * Complex.I) * cis (⟪k, r⟫ + x✝¹ * ⟪k, y⟫)‖ ≤ ‖g k‖ * |⟪k, y⟫| -/ simp)
    (int.mul_const ‖y‖)
    (.of_forall fun k _ _ => ((((hasDerivAt_mul_const _).const_add _).ofReal_comp.mul_const
      _).cexp.const_mul _).congr_deriv (by rw [cis]; /-> r k : Point 2;  x✝¹ : ℝ;  x✝ : x✝¹ ∈ univ  ⊢ g k * (Complex.exp (↑(⟪k, r⟫ + x✝¹ * ⟪k, y⟫) * Complex.I) * (↑⟪k, y⟫ * Complex.I)) = g k * (↑⟪k, y⟫ * Complex.I) * Complex.exp (↑(⟪k, r⟫ + x✝¹ * ⟪k, y⟫) * Complex.I) -/ ring))
  --> key : ∀ (r : Point 2), Integrable (fun k => g k * (↑⟪k, y⟫ * Complex.I) * cis (⟪k, r⟫ + 0 * ⟪k, y⟫)) volume ∧ HasDerivAt (fun n => ∫ (a : Point 2), g a * cis (⟪a, r⟫ + n * ⟪a, y⟫)) (∫ (a : Point 2), g a * (↑⟪a, y⟫ * Complex.I) * cis (⟪a, r⟫ + 0 * ⟪a, y⟫)) 0
  refine ⟨by simpa using (key 0).1, fun r => ?_⟩
  --> r : Point 2  ⊢ (∂[y] K) r = ∫ (k : Point 2), g k * (↑⟪k, y⟫ * Complex.I) * cis ⟪k, r⟫
  have slope := K.hasDerivAt r y 0
  --> slope : HasDerivAt (fun t => K (r + t • y)) ((∂[y] K) (r + 0 • y)) 0
  simp only [h.eq, inner_add_right, inner_smul_right] at slope
  --> slope : HasDerivAt (fun t => ∫ (k : Point 2), g k * cis (⟪k, r⟫ + t * ⟪k, y⟫)) ((∂[y] K) (r + 0 • y)) 0
  simpa using slope.unique (key r).2

theorem ladder {K : Kernel} (h : HasWaves K g) (int : Integrable fun k => ‖g k‖ * ‖k‖) (t : ℕ) :
    HasWaves (ladder t K) fun k => .I * coord k t * g k := by
  convert (h.deriv int (.single 0 1)).add ((h.deriv int (.single 1 1)).const_mul ((-1) ^ t * .I))
    using 2 with r k
  --> ⊢ ⇑((Calculus.ladder t) K) = ⇑(∂[EuclideanSpace.single 0 1] K) + fun x => (-1) ^ t * Complex.I * (∂[EuclideanSpace.single 1 1] K) x
  · rfl
  --> r : Point 2
  --> ⊢ Complex.I * coord r t * g r = ((fun k => g k * (↑⟪k, EuclideanSpace.single 0 1⟫ * Complex.I)) + fun x => (-1) ^ t * Complex.I * (g x * (↑⟪x, EuclideanSpace.single 1 1⟫ * Complex.I))) r
  · simp [coord, EuclideanSpace.inner_single_right]
    --> ⊢ Complex.I * (↑(r.ofLp 0) + (-1) ^ t * Complex.I * ↑(r.ofLp 1)) * g r = g r * (↑(r.ofLp 0) * Complex.I) + (-1) ^ t * Complex.I * (g r * (↑(r.ofLp 1) * Complex.I))
    ring

/-- **Parseval's identity**, with a shift. -/
theorem parseval (h : HasWaves K g) (h' : HasWaves W w) (r : Point 2) :
    ∫ y, w y * K (y + r) = ∫ k, g k * cis ⟪k, r⟫ * W k := by
  simp only [h.eq, h'.eq, ← integral_const_mul, ← mul_assoc]
  --> ⊢ ∫ (y : Point 2) (a : Point 2), w y * g a * cis ⟪a, y + r⟫ = ∫ (k : Point 2) (a : Point 2), g k * cis ⟪k, r⟫ * w a * cis ⟪a, k⟫
  rw [integral_integral_swap (by exact integrable_mul_cis (h'.1.mul_prod h.1))]
  --> ⊢ ∫ (y : Point 2) (x : Point 2), w x * g y * cis ⟪y, x + r⟫ = …
  congr! 4 with k y
  --> k : Point 2  ⊢ w x✝ * g k * cis ⟪k, x✝ + r⟫ = g k * cis ⟪k, r⟫ * w x✝ * cis ⟪x✝, k⟫
  rw [inner_add_right, cis_add, real_inner_comm]
  --> ⊢ w x✝ * g k * (cis ⟪x✝, k⟫ * cis ⟪k, r⟫) = g k * cis ⟪k, r⟫ * w x✝ * cis ⟪x✝, k⟫
  ring

end HasWaves

/-! ## A raised charge -/

/-- The spectrum of the potential of a charge at the height `h`. -/
noncomputable def damping (h k : ℝ) : ℝ := exp (-h * k) / (2 * π * k)

@[simp] theorem abs_damping (k : Point 2) : |damping h ‖k‖| = damping h ‖k‖ :=
  abs_of_nonneg (by unfold damping; /-> ⊢ 0 ≤ rexp (-h * ‖k‖) / (2 * π * ‖k‖) -/ positivity)

theorem integrable_damping (hh : 0 < h) (n : ℕ) :
    Integrable fun k : Point 2 => ‖k‖ ^ n * damping h ‖k‖ := by
  refine (integrable_fun_norm_addHaar volume (f := fun k => k ^ n * damping h k)).2 <|
    IntegrableOn.congr_fun ((integrableOn_rpow_mul_exp_neg_mul_rpow
      (neg_one_lt_zero.trans_le n.cast_nonneg) one_pos hh).div_const (2 * π))
      (fun k (hk : 0 < k) => ?_) measurableSet_Ioi
  --> k : ℝ;  hk : 0 < k
  --> ⊢ k ^ ↑n * rexp (-h * k ^ 1) / (2 * π) = k ^ (Module.finrank ℝ (Point 2) - 1) • (k ^ n * damping h k)
  simp [damping]
  --> ⊢ k ^ n * rexp (-(h * k)) / (2 * π) = k * (k ^ n * (rexp (-(h * k)) / (2 * π * k)))
  field

/-- The angular integral in `hasWaves_damping`. Partial fractions reduce it to Poisson's. -/
theorem integral_lorentzian (hh : 0 < h) (r : Point 2) :
    ∫ φ in -π..π, h / (h ^ 2 + ⟪heading φ, r⟫ ^ 2) = 2 * π / slant h r := by
  let n : Point 2 := !₂[-r 1, r 0]
  have pos := Crystal.slant_pos hh r
  --> pos : 0 < slant h r
  have each (z : Point 2) (eq : ‖z‖ = ‖n‖) :
      ∫ φ in -π..π, (slant h r - ⟪z, heading φ⟫)⁻¹ = 2 * π / h := by
    rw [← Crystal.integral_inv_slant_sub hh z, slant, slant, eq]
    --> ⊢ ∫ (φ : ℝ) in -π..π, (√(‖r‖ ^ 2 + h ^ 2) - ⟪z, heading φ⟫)⁻¹ = ∫ (θ : ℝ) in -π..π, (√(‖n‖ ^ 2 + h ^ 2) - ⟪z, heading θ⟫)⁻¹
    simp [EuclideanSpace.real_norm_sq_eq, n, add_comm]
  have int (z eq) := intervalIntegral.intervalIntegrable_of_integral_ne_zero
    ((each z eq).trans_ne (by positivity))
  --> int : ∀ (z : Point 2), ‖z‖ = ‖n‖ → IntervalIntegrable (fun x => (slant h r - ⟪z, heading x⟫)⁻¹) volume (-π) π
  have split (φ) : h / (h ^ 2 + ⟪heading φ, r⟫ ^ 2) = h / (2 * slant h r) *
      ((slant h r - ⟪n, heading φ⟫)⁻¹ + (slant h r - ⟪-n, heading φ⟫)⁻¹) := by
    have eq : h ^ 2 + ⟪heading φ, r⟫ ^ 2 =
        (slant h r - ⟪n, heading φ⟫) * (slant h r + ⟪n, heading φ⟫) := by
      rw [mul_comm, ← sq_sub_sq, Crystal.slant_sq]
      --> ⊢ h ^ 2 + ⟪heading φ, r⟫ ^ 2 = ‖r‖ ^ 2 + h ^ 2 - ⟪n, heading φ⟫ ^ 2
      simp [EuclideanSpace.real_norm_sq_eq, PiLp.inner_apply, heading, n]
      --> ⊢ h ^ 2 + (r.ofLp 0 * cos φ + r.ofLp 1 * sin φ) ^ 2 = r.ofLp 0 ^ 2 + r.ofLp 1 ^ 2 + h ^ 2 - (-(cos φ * r.ofLp 1) + sin φ * r.ofLp 0) ^ 2
      linear_combination (r 0 ^ 2 + r 1 ^ 2) * sin_sq_add_cos_sq φ
    obtain ⟨_, _⟩ := mul_ne_zero_iff.1 (eq.symm.trans_ne (by positivity))
    --> left✝ : slant h r - ⟪n, heading φ⟫ ≠ 0;  right✝ : slant h r + ⟪n, heading φ⟫ ≠ 0
    rw [eq, inner_neg_left, sub_neg_eq_add]
    --> ⊢ h / ((slant h r - ⟪n, heading φ⟫) * (slant h r + ⟪n, heading φ⟫)) = h / (2 * slant h r) * ((slant h r - ⟪n, heading φ⟫)⁻¹ + (slant h r + ⟪n, heading φ⟫)⁻¹)
    field
  simp only [split, intervalIntegral.integral_const_mul]
  --> ⊢ h / (2 * slant h r) * ∫ (x : ℝ) in -π..π, (slant h r - ⟪n, heading x⟫)⁻¹ + (slant h r - ⟪-n, heading x⟫)⁻¹ = 2 * π / slant h r
  rw [intervalIntegral.integral_add (int n rfl) (int _ (norm_neg n)), each n rfl,
    each _ (norm_neg n)]
  --> ⊢ h / (2 * slant h r) * (2 * π / h + 2 * π / h) = 2 * π / slant h r
  field

/-- The Fourier transform of the potential of a charge at the height `h` above the plane. -/
theorem hasWaves_damping (hh : 0 < h) :
    HasWaves (fun r => ((slant h r)⁻¹ : ℝ)) fun k => damping h ‖k‖ := by
  -- The integral is real by symmetry, so we need only its real part.
  refine ⟨by simpa using (integrable_damping hh 0).ofReal (𝕜 := ℂ), fun r => .trans ?_
    (Complex.conj_eq_iff_re.1 ?_)⟩
  swap
  --> r : Point 2
  --> ⊢ (starRingEnd ℂ) (∫ (k : Point 2), ↑(damping h ‖k‖) * cis ⟪k, r⟫) = ∫ (k : Point 2), ↑(damping h ‖k‖) * cis ⟪k, r⟫
  · rw [← integral_conj, ← integral_neg_eq_self]
    --> ⊢ ∫ (x : Point 2), (starRingEnd ℂ) (↑(damping h ‖-x‖) * cis ⟪-x, r⟫) = …
    simp [conj_cis]
  -- In polar coordinates the integrand is an exponential, and each ray gives a Lorentzian.
  --> r : Point 2  ⊢ ↑(slant h r)⁻¹ = ↑(∫ (k : Point 2), ↑(damping h ‖k‖) * cis ⟪k, r⟫).re
  let F (p : ℝ × ℝ) : ℂ := .exp ((-h + ⟪heading p.2, r⟫ * .I) * p.1)
  have int : Integrable F ((volume.restrict (Ioi 0)).prod (volume.restrict (Ioo (-π) π))) :=
    ((exp_neg_integrableOn_Ioi 0 hh).comp_fst _).mono' (by unfold F heading; /-> ⊢ AEStronglyMeasurable (fun p => Complex.exp ((-↑h + ↑⟪!₂[cos p.2, sin p.2], r⟫ * Complex.I) * ↑p.1)) ((volume.restrict (Ioi 0)).prod (volume.restrict (Ioo (-π) π))) -/ fun_prop)
      (.of_forall fun p => by simp [F, Complex.norm_exp])
  have ray (φ) : RCLike.re (∫ k in Ioi 0, F (k, φ)) = h / (h ^ 2 + ⟪heading φ, r⟫ ^ 2) := by
    simp [F, integral_exp_mul_complex_Ioi, hh, Complex.div_re, Complex.normSq_apply, sq]
  rw [← integral_comp Complex.orthonormalBasisOneI.repr, ← Complex.integral_comp_polarCoord_symm,
    setIntegral_congr_fun polarCoord.open_target.measurableSet (g := fun p => (2 * π)⁻¹ • F p)]
  --> ⊢ ↑(slant h r)⁻¹ = ↑(∫ (x : ℝ × ℝ) in polarCoord.target, (2 * π)⁻¹ • F x ∂volume).re
  · rw [integral_smul, polarCoord_target, Measure.volume_eq_prod, ← Measure.prod_restrict,
      integral_prod_symm _ int, Complex.smul_re, ← RCLike.re_to_complex,
      ← integral_re int.integral_prod_right, funext ray, ← integral_Ioc_eq_integral_Ioo,
      ← intervalIntegral.integral_of_le (by linarith [pi_pos]), integral_lorentzian hh, smul_eq_mul]
    --> ⊢ ↑(slant h r)⁻¹ = ↑((2 * π)⁻¹ * (2 * π / slant h r))
    congr 1
    --> ⊢ (slant h r)⁻¹ = (2 * π)⁻¹ * (2 * π / slant h r)
    field
  --> ⊢ EqOn (fun p => p.1 • (↑(damping h ‖Complex.orthonormalBasisOneI.repr (↑Complex.polarCoord.symm p)‖) * cis ⟪Complex.orthonormalBasisOneI.repr (↑Complex.polarCoord.symm p), r⟫)) (fun p => (2 * π)⁻¹ • F p) polarCoord.target
  · rintro p ⟨hp : 0 < p.1, -⟩
    --> p : ℝ × ℝ;  hp : 0 < p.1  ⊢ … p = (fun p => (2 * π)⁻¹ • F p) p
    have := Complex.ofReal_ne_zero.2 hp.ne'
    --> this : ↑p.1 ≠ 0
    simp only [Crystal.repr_polarCoord_symm]
    --> ⊢ p.1 • (↑(damping h ‖p.1 • heading p.2‖) * cis ⟪p.1 • heading p.2, r⟫) = (2 * π)⁻¹ • F p
    simp [F, norm_smul, abs_of_pos hp, damping, cis, inner_smul_left, add_mul, Complex.exp_add]
    --> ⊢ ↑p.1 * (Complex.exp (-(↑h * ↑p.1)) / (2 * ↑π * ↑p.1) * Complex.exp (↑p.1 * ↑⟪heading p.2, r⟫ * Complex.I)) = (↑π)⁻¹ * 2⁻¹ * (Complex.exp (-(↑h * ↑p.1)) * Complex.exp (↑⟪heading p.2, r⟫ * Complex.I * ↑p.1))
    field_simp

/-- The Fourier transform of the Poisson kernel, by differentiating `hasWaves_damping` in `h`. -/
theorem hasWaves_poisson (hh : 0 < h) :
    HasWaves (fun r => (h / slant h r ^ 3 : ℝ)) fun k => (‖k‖ * damping h ‖k‖ : ℝ) := by
  have int {h} (hh : 0 < h) := integrable_damping hh 1
  --> int : ∀ {h : ℝ}, 0 < h → Integrable (fun k => ‖k‖ ^ 1 * damping h ‖k‖) volume
  simp only [pow_one] at int
  --> int : ∀ {h : ℝ}, 0 < h → Integrable (fun k => ‖k‖ * damping h ‖k‖) volume
  refine ⟨(int hh).ofReal, fun r => neg_injective ?_⟩
  --> r : Point 2  ⊢ -↑(h / slant h r ^ 3) = -∫ (k : Point 2), ↑(‖k‖ * damping h ‖k‖) * cis ⟪k, r⟫
  have near := eventually_gt_nhds hh
  --> near : ∀ᶠ (x : ℝ) in 𝓝 h, 0 < x
  have pos := Crystal.slant_pos hh r
  --> pos : 0 < slant h r
  have key := (hasDerivAt_integral_of_dominated_loc_of_deriv_le
    (F := fun h k => damping h ‖k‖ * cis ⟪k, r⟫)
    (F' := fun h k => -((‖k‖ * damping h ‖k‖ : ℝ) * cis ⟪k, r⟫)) (Ici_mem_nhds (half_lt_self hh))
    (near.mono fun _ hh => (integrable_mul_cis (hasWaves_damping hh).1).1)
    (integrable_mul_cis (hasWaves_damping hh).1) (integrable_mul_cis (int hh).ofReal).1.neg
    (.of_forall fun k x (hx : _ ≤ x) => by
      --> k : Point 2;  x : ℝ;  hx : h / 2 ≤ x
      --> ⊢ ‖-(↑(‖k‖ * damping x ‖k‖) * cis ⟪k, r⟫)‖ ≤ ‖k‖ * damping (h / 2) ‖k‖
      suffices ‖k‖ * damping x ‖k‖ ≤ ‖k‖ * damping (h / 2) ‖k‖ by simpa
      unfold damping
      --> ⊢ ‖k‖ * (rexp (-x * ‖k‖) / (2 * π * ‖k‖)) ≤ ‖k‖ * (rexp (-(h / 2) * ‖k‖) / (2 * π * ‖k‖))
      gcongr) (int (half_pos hh))
    (.of_forall fun k x _ => ((((hasDerivAt_neg' x).mul_const _).exp.div_const
      _).ofReal_comp.mul_const _).congr_deriv (by push_cast [damping]; ring))).2
  --> key : HasDerivAt (fun n => ∫ (a : Point 2), ↑(damping n ‖a‖) * cis ⟪a, r⟫) (∫ (a : Point 2), -(↑(‖a‖ * damping h ‖a‖) * cis ⟪a, r⟫)) h
  rw [← integral_neg, (key.congr_of_eventuallyEq (near.mono fun _ hh =>
    (hasWaves_damping hh).eq r)).unique ((((hasDerivAt_pow 2 h).const_add (‖r‖ ^ 2)).sqrt
      (by positivity)).inv pos.ne').ofReal_comp]
  --> ⊢ -↑(h / slant h r ^ 3) = ↑(-(↑2 * h ^ (2 - 1) / (2 * √(‖r‖ ^ 2 + h ^ 2))) / √(‖r‖ ^ 2 + h ^ 2) ^ 2)
  push_cast [slant]
  --> ⊢ -(↑h / ↑√(‖r‖ ^ 2 + h ^ 2) ^ 3) = -(2 * ↑h ^ 1 / (2 * ↑√(‖r‖ ^ 2 + h ^ 2))) / ↑√(‖r‖ ^ 2 + h ^ 2) ^ 2
  ring

/-! ## Removing the damping -/

/-- An identity between damped integrals survives as the damping `h` tends to zero. -/
theorem integral_eq_of_damped {F G : Point 2 → ℂ} {m : ℝ → Point 2 → ℝ} {c : ℝ} (hF : Integrable F)
    (hG : Integrable G) (hm : ∀ h > 0, Measurable (m h) ∧ ∀ k, |m h k| ≤ 1)
    (lim : ∀ k ≠ 0, ContinuousAt (m · k) 0 ∧ m 0 k = c)
    (eq : ∀ h > 0, ∫ y, exp (-h * ‖y‖) • F y = ∫ k, m h k • G k) : ∫ y, F y = c • ∫ k, G k := by
  have limit {G : Point 2 → ℂ} {m : ℝ → Point 2 → ℝ} {c : ℝ} (hG : Integrable G)
      (hm : ∀ h > 0, Measurable (m h) ∧ ∀ k, |m h k| ≤ 1)
      (lim : ∀ k ≠ 0, ContinuousAt (m · k) 0 ∧ m 0 k = c) :
      Tendsto (fun h => ∫ k, m h k • G k) (𝓝[>] 0) (𝓝 (∫ k, c • G k)) :=
    tendsto_integral_filter_of_dominated_convergence (‖G ·‖)
      (eventually_nhdsWithin_of_forall fun h hh => .fun_smul (hm h hh).1.aestronglyMeasurable hG.1)
      (eventually_nhdsWithin_of_forall fun h hh => .of_forall fun k => by
        --> hG✝ : Integrable G✝ volume;  hm✝ : ∀ h > 0, Measurable (m✝ h) ∧ ∀ (k : Point 2), |m✝ h k| ≤ 1
        --> lim✝ : ∀ (k : Point 2), k ≠ 0 → ContinuousAt (fun x => m✝ x k) 0 ∧ m✝ 0 k = c✝
        --> eq : ∀ h > 0, ∫ (y : Point 2), rexp (-h * ‖y‖) • F y = ∫ (k : Point 2), m✝ h k • G✝ k;  h : ℝ
        --> hh : h ∈ Ioi 0;  k : Point 2  ⊢ ‖m h k • G k‖ ≤ ‖G k‖
        grw [norm_smul, norm_eq_abs, (hm h hh).2, one_mul]) hG.norm
      ((Measure.ae_ne _ 0).mono fun k hk =>
        ((lim k hk).2 ▸ (lim k hk).1.tendsto.mono_left nhdsWithin_le_nhds).smul_const _)
  have left := limit (m := fun h y => exp (-h * ‖y‖)) (c := 1) hF
    (fun h hh => ⟨by fun_prop, fun y => by simp [hh]⟩) fun _ _ => ⟨by fun_prop, by simp⟩
  --> left : Tendsto (fun h => ∫ (k : Point 2), rexp (-h * ‖k‖) • F k) (𝓝[>] 0) (𝓝 (∫ (k : Point 2), 1 • F k))
  simpa only [one_smul, integral_smul] using
    tendsto_nhds_unique (tendsto_nhdsWithin_congr (s := Ioi 0) eq left) (limit hG hm lim)

/-- A kernel whose spectrum vanishes at the origin has no integral. -/
theorem HasWaves.integral_eq_zero (H : HasWaves K g) (hK : Integrable K)
    (hg : Integrable fun k => g k / ‖k‖ ^ 2) : ∫ y, K y = 0 := by
  have := integral_eq_of_damped (m := fun h k => ‖k‖ ^ 2 * h / slant h k ^ 3) (c := 0)
    (hK.div_const (2 * π)) hg (fun h hh => ⟨by fun_prop, fun k => ?_⟩)
    (fun k hk => ⟨.div (by fun_prop) (by unfold slant; fun_prop) (by simpa [slant]), by simp⟩)
    fun h hh => .trans ?_ ((H.parseval (hasWaves_poisson hh) 0).trans ?_)
  --> this : ∫ (y : Point 2), K y / (2 * ↑π) = 0 • ∫ (k : Point 2), g k / ↑‖k‖ ^ 2
  · simpa [integral_div] using this
  --> h : ℝ;  hh : h > 0;  k : Point 2  ⊢ |‖k‖ ^ 2 * h / slant h k ^ 3| ≤ 1
  · have := Crystal.slant_pos hh k
    --> this : 0 < slant h k
    rw [abs_of_nonneg (by positivity), div_le_one (by positivity), pow_succ _ 2]
    --> ⊢ ‖k‖ ^ 2 * h ≤ slant h k ^ 2 * slant h k
    gcongr
    --> ⊢ ‖k‖ ≤ slant h k
    exacts [(Crystal.norm_lt_slant hh k).le, Crystal.le_slant h k]
  --> h : ℝ;  hh : h > 0
  --> ⊢ ∫ (y : Point 2), rexp (-h * ‖y‖) • (K y / (2 * ↑π)) = ∫ (y : Point 2), ↑(‖y‖ * damping h ‖y‖) * K (y + 0)
  all_goals
    refine integral_congr_ae ((Measure.ae_ne _ 0).mono fun y hy => ?_)
    have : (‖y‖ : ℂ) ≠ 0 := by simpa
    simp [damping]
    field_simp

/-- The Coulomb potential divides the spectrum by `k / (2 π)`. -/
theorem HasWaves.potential (H : HasWaves W g) (H' : HasWaves K fun k => ‖k‖ * g k) {r : Point 2}
    (int : Integrable fun y => K (y + r) / (2 * π * ‖y‖)) :
    ∫ y, K (y + r) / (2 * π * ‖y‖) = W r := by
  rw [← one_smul ℝ (W r), H.eq]
  --> ⊢ ∫ (y : Point 2), K (y + r) / (2 * ↑π * ↑‖y‖) = 1 • ∫ (k : Point 2), g k * cis ⟪k, r⟫
  refine integral_eq_of_damped (m := fun h k => ‖k‖ / slant h k) int (integrable_mul_cis H.1)
    (fun h hh => ⟨by fun_prop, fun k => ?_⟩)
    (fun k hk => ⟨.div (by fun_prop) (by unfold slant; fun_prop) (by simpa [slant]),
      by simpa [slant]⟩) fun h hh => ?_
  --> h : ℝ;  hh : h > 0;  k : Point 2  ⊢ |‖k‖ / slant h k| ≤ 1
  · have := Crystal.slant_pos hh k
    --> this : 0 < slant h k
    rw [abs_of_nonneg (by positivity), div_le_one this]
    --> ⊢ ‖k‖ ≤ slant h k
    exact (Crystal.norm_lt_slant hh k).le
  --> h : ℝ;  hh : h > 0
  --> ⊢ ∫ (y : Point 2), rexp (-h * ‖y‖) • (K (y + r) / (2 * ↑π * ↑‖y‖)) = ∫ (k : Point 2), (‖k‖ / slant h k) • (g k * cis ⟪k, r⟫)
  · convert H'.parseval (hasWaves_damping hh) r using 3 <;> simp [damping] <;> ring

/-! ## The modes -/

variable (p q a : ℕ)

/-- The spectrum of a jet of a mode. -/
noncomputable def modeWave (k : Point 2) : ℂ :=
  (.I * coord k 0) ^ p * (.I * coord k 1) ^ q * (‖k‖ ^ a * damping 1 ‖k‖ : ℝ)

theorem norm_modeWave (k : Point 2) : ‖modeWave p q a k‖ = ‖k‖ ^ (p + q + a) * damping 1 ‖k‖ := by
  obtain ⟨φ, eq⟩ := exists_heading k
  --> φ : ℝ;  eq : k = ‖k‖ • heading φ
  have := coord_heading (φ := φ) ‖k‖
  --> this : coord (‖k‖ • heading φ) 0 = ↑‖k‖ * cis φ ∧ coord (‖k‖ • heading φ) 1 = ↑‖k‖ * cis (-φ)
  rw [← eq] at this
  --> this : coord k 0 = ↑‖k‖ * cis φ ∧ coord k 1 = ↑‖k‖ * cis (-φ)
  simp [modeWave, this, pow_add, mul_assoc]

theorem height_eq_inv_slant (r : Point 2) : height r = (slant 1 r)⁻¹ := by
  simp [height_apply, slant, add_comm]

/-- **The spectrum of mode `a` is `k ^ a` times that of `c`.** Each derivative gives a further
factor. -/
theorem hasWaves_mode : HasWaves (jet p q (mode 2 a)) (modeWave p q a) := by
  have step (t p q) {K : Kernel} (h : HasWaves K (modeWave p q (a % 2))) := h.ladder (by
    --> t : ℕ;  K : Kernel;  h : HasWaves (⇑K) (modeWave p q (a % 2))
    --> ⊢ Integrable (fun k => ‖modeWave p q (a % 2) k‖ * ‖k‖) volume
    simpa only [norm_modeWave, pow_succ, mul_right_comm _ (damping _ _)] using
      integrable_damping one_pos (p + q + a % 2 + 1)) t
  --> step : ∀ (t p q : ℕ) {K : Kernel}, HasWaves (⇑K) (modeWave p q (a % 2)) → HasWaves ⇑((ladder t) K) fun k => Complex.I * coord k t * modeWave p q (a % 2) k
  have key := jet_induction (p + a / 2) (q + a / 2) (radix ^ (2 + 4 * (a % 2)))
    (P := fun p q K => HasWaves K (modeWave p q (a % 2))) ?_
    (fun p q K h => by convert step 0 p q h using 2; simp only [modeWave]; /-> K : Kernel;  h : HasWaves (⇑K) (modeWave p q (a % 2));  x✝ : Point 2  ⊢ (Complex.I * coord x✝ 0) ^ (p + 1) * (Complex.I * coord x✝ 1) ^ q * ↑(‖x✝‖ ^ (a % 2) * damping 1 ‖x✝‖) = Complex.I * coord x✝ 0 * ((Complex.I * coord x✝ 0) ^ p * (Complex.I * coord x✝ 1) ^ q * ↑(‖x✝‖ ^ (a % 2) * damping 1 ‖x✝‖)) -/ ring)
    fun p q K h => by convert step 1 p q h using 2; simp only [modeWave]; /-> K : Kernel;  h : HasWaves (⇑K) (modeWave p q (a % 2));  x✝ : Point 2  ⊢ (Complex.I * coord x✝ 0) ^ p * (Complex.I * coord x✝ 1) ^ (q + 1) * ↑(‖x✝‖ ^ (a % 2) * damping 1 ‖x✝‖) = Complex.I * coord x✝ 1 * ((Complex.I * coord x✝ 0) ^ p * (Complex.I * coord x✝ 1) ^ q * ↑(‖x✝‖ ^ (a % 2) * damping 1 ‖x✝‖)) -/ ring
  --> key : HasWaves (⇑((jet (p + a / 2) (q + a / 2)) (radix ^ (2 + 4 * (a % 2))))) (modeWave (p + a / 2) (q + a / 2) (a % 2))
  · convert key.const_mul ((-1) ^ (a / 2)) using 2 with r k
    --> r : Point 2
    --> ⊢ ((jet p q) (mode 2 a)) r = (-1) ^ (a / 2) * ((jet (p + a / 2) (q + a / 2)) (radix ^ (2 + 4 * (a % 2)))) r
    · rw [jet_mode]
      --> ⊢ ((-1) ^ (a / 2) • (jet (p + a / 2) (q + a / 2)) (radix ^ (2 + 4 * (a % 2)))) r = …
      rfl
    --> k : Point 2  ⊢ modeWave p q a k = (-1) ^ (a / 2) * modeWave (p + a / 2) (q + a / 2) (a % 2) k
    have : (‖k‖ : ℂ) ^ 2 = -1 * (.I * coord k 0 * (.I * coord k 1)) := by
      simp [mul_mul_mul_comm Complex.I, coord_mul_coord]
    nth_rw 1 [← Nat.div_add_mod a 2]
    --> ⊢ modeWave p q (2 * (a / 2) + a % 2) k = (-1) ^ (a / 2) * modeWave (p + a / 2) (q + a / 2) (a % 2) k
    push_cast [modeWave, pow_add, pow_mul, this, mul_pow]
    ring
  --> ⊢ HasWaves (⇑(radix ^ (2 + 4 * (a % 2)))) (modeWave 0 0 (a % 2))
  · rcases a.mod_two_eq_zero_or_one with h | h <;> rw [h]
    --> h : a % 2 = 0  ⊢ HasWaves (⇑(radix ^ (2 + 4 * 0))) (modeWave 0 0 0)
    on_goal 1 => convert hasWaves_damping one_pos using 2
    on_goal 3 => convert hasWaves_poisson one_pos using 2
    --> x✝ : Point 2  ⊢ (radix ^ (2 + 4 * 0)) x✝ = ↑(slant 1 x✝)⁻¹
    all_goals simp [modeWave, pow_mul _ 2 3, radix_sq, height_eq_inv_slant]

/-- These jets have the factor `c ^ 3`, so they are integrable. -/
theorem integrable_jet_mode (short : 2 ≤ 2 * a + p + q) : Integrable (jet p q (mode 2 a)) := by
  obtain ⟨K, eq⟩ : radix ^ (2 * 3) ∣ jet p q (mode 2 a) := by
    simp only [jet_mode, jet_radix_pow, Algebra.smul_def]
    --> ⊢ radix ^ (2 * 3) ∣ (algebraMap ℂ Kernel) ((-1) ^ (a / 2)) * ∑ x ∈ Finset.range (min (p + a / 2) (q + a / 2) + 1), (algebraMap ℂ Kernel) ↑(jetCoeff (2 + 4 * (a % 2)) (p + a / 2) (q + a / 2) x) * monomial (2 + 4 * (a % 2) + 2 * (p + a / 2 + (q + a / 2)) + 4 * x) (p + a / 2 - x) (q + a / 2 - x)
    exact .mul_left (Finset.dvd_sum fun k _ =>
      (((pow_dvd_pow _ (by omega)).mul_right _).mul_right _).mul_left _) _
  obtain ⟨C, -, le⟩ := K.bounded
  --> C : ℝ;  le : ∀ (x : Point 2), ‖K x‖ ≤ C
  refine ((integrable_height_pow volume (p := 3) (by simp)).ofReal.mul_bdd
    (map_continuous K).aestronglyMeasurable (.of_forall le)).congr (.of_forall fun r => ?_)
  --> r : Point 2  ⊢ (fun x => ↑(height x ^ 3) * K x) r = ((jet p q) (mode 2 a)) r
  simp [eq, pow_mul _ 2 3, radix_sq]

theorem mode_two_apply (r : Point 2) : mode 2 0 r = height r ∧ mode 2 1 r = height r ^ 3 := by
  simp [mode, pow_mul _ 2 3, radix_sq]

/-- The integral is the Fourier transform at zero, which vanishes except for `c ^ 3` itself. -/
theorem integral_jet_mode (short : 2 ≤ 2 * a + p + q) :
    ∫ r, jet p q (mode 2 a) r = (if p + q = 0 ∧ a = 1 then 2 * π else 0 : ℝ) := by
  split_ifs with h
  --> h : p + q = 0 ∧ a = 1  ⊢ ∫ (r : Point 2), ((jet p q) (mode 2 a)) r = ↑(2 * π)
  · obtain ⟨rfl, rfl, rfl⟩ : p = 0 ∧ q = 0 ∧ a = 1 := by omega
    --> ⊢ ∫ (r : Point 2), ((jet 0 0) (mode 2 1)) r = ↑(2 * π)
    rw [← mul_one (2 * π), ← Crystal.integral_poisson one_pos, ← integral_const_mul,
      ← integral_complex_ofReal]
    --> ⊢ ∫ (r : Point 2), ((jet 0 0) (mode 2 1)) r = ∫ (x : Point 2), ↑(2 * π * Crystal.poisson 1 x)
    simp [mode_two_apply, height_eq_inv_slant, Crystal.poisson]
    --> ⊢ ∫ (r : Point 2), (↑(slant 1 r) ^ 3)⁻¹ = ∫ (x : Point 2), 2 * ↑π * ((↑(slant 1 x) ^ 3)⁻¹ * ((↑π)⁻¹ * 2⁻¹))
    field_simp
  --> h : ¬(p + q = 0 ∧ a = 1)  ⊢ ∫ (r : Point 2), ((jet p q) (mode 2 a)) r = ↑0
  obtain ⟨n, eq⟩ : ∃ n, p + q + a = n + 2 := ⟨p + q + a - 2, by omega⟩
  refine (hasWaves_mode p q a).integral_eq_zero (integrable_jet_mode p q a short) <|
    (integrable_damping one_pos n).mono' ((hasWaves_mode p q a).1.1.div₀ (by fun_prop))
      ((Measure.ae_ne _ 0).mono fun k hk => ?_)
  --> k : Point 2;  hk : k ≠ 0  ⊢ ‖modeWave p q a k / ↑‖k‖ ^ 2‖ ≤ ‖k‖ ^ n * damping 1 ‖k‖
  simp [norm_modeWave, eq, pow_add, mul_right_comm _ (‖k‖ ^ 2), hk]

/-- Only mode 1, which is `c ^ 3`, has a nonzero integral. Mode 0 is not integrable until it has
been differentiated twice. -/
theorem integral_jet_radial {low length : ℕ} (w : ℕ → ℝ) (short : 2 ≤ 2 * low + p + q)
    (pos : 0 < length) : Integrable (jet p q (radial 2 low length w)) ∧
      ∫ r, jet p q (radial 2 low length w) r =
        (if p + q = 0 ∧ low = 1 then 2 * π * w 0 else 0 : ℝ) := by
  have int (i) (_ : i ∈ Finset.range length) :=
    (integrable_jet_mode p q (low + i) (by omega)).const_mul (w i)
  --> int : ∀ i ∈ Finset.range length, Integrable (fun x => ↑(w i) * ((jet p q) (mode 2 (low + i))) x) volume
  rw [funext (jet_radial_apply · p q 2 low length w), integral_finsetSum _ int,
    Finset.sum_eq_single_of_mem 0 (Finset.mem_range.2 pos) fun i _ hi => ?_]
  --> ⊢ Integrable (fun x => ∑ i ∈ Finset.range length, ↑(w i) * ((jet p q) (mode 2 (low + i))) x) volume ∧ ∫ (a : Point 2), ↑(w 0) * ((jet p q) (mode 2 (low + 0))) a = …
  · refine ⟨integrable_finsetSum _ int, ?_⟩
    --> ⊢ ∫ (a : Point 2), ↑(w 0) * ((jet p q) (mode 2 (low + 0))) a = ↑(if p + q = 0 ∧ low = 1 then 2 * π * w 0 else 0)
    rw [integral_const_mul, add_zero, integral_jet_mode _ _ _ short, ← Complex.ofReal_mul, mul_comm,
      ite_zero_mul]
  --> i : ℕ;  x✝ : i ∈ Finset.range length;  hi : i ≠ 0
  --> ⊢ ∫ (a : Point 2), ↑(w i) * ((jet p q) (mode 2 (low + i))) a = 0
  · rw [integral_const_mul, integral_jet_mode _ _ _ (by omega), ite_eq_right (by omega)]
    --> ⊢ ↑(w i) * ↑0 = 0
    exact mul_zero _

end Jellium.Calculus

end Calculus.Fourier

/-! # Part 6. The rules in the plane

Random labels remove the sums over particles, and leave polynomials in a few complex variables. We
write the energy and the rules in that language, in which the checker can add them up.
-/

section Calculus.Roots

/-! # Sums over particles as averages over labels

Give the label `0` to the background, and number the electrons at random. A sum over all pairs of
electrons is then `N (N - 1)` times the average of a function of the *roots* `1` and `2`. In a sum
over one more charge, the root `3` can stand for all the other electrons. So formulas need no bound
variables, and form a commutative ring, much as in Razborov's flag algebras. -/

open Finset Function
open scoped BigOperators

namespace Jellium.Calculus

/-- An electron, or the background. -/
abbrev Charge (N : ℕ) := Option (Fin N)

/-- A charge for each root. In the calculus `ρ` is such a labelling, and not the density. -/
abbrev Labels (N : ℕ) := ℕ → Charge N

variable {N m n a : ℕ} {ρ : Labels N} {f : ℕ → ℕ}

/-- The roots up to `7` are distinct, starting with the background. Formulas use no others. -/
structure IsLabelling (ρ : Labels N) : Prop where
  zero : ρ 0 = none
  eq_iff {a b : ℕ} : a ≤ 7 → b ≤ 7 → (ρ a = ρ b ↔ a = b)

theorem IsLabelling.eq_none (h : IsLabelling ρ) (ha : a ≤ 7) : ρ a = none ↔ a = 0 :=
  h.zero ▸ h.eq_iff ha (Nat.zero_le _)

theorem IsLabelling.exists_some (h : IsLabelling ρ) (a : ℕ) (ha : 0 < a ∧ a ≤ 7 := by omega) :
    ∃ i, ρ a = some i :=
  Option.ne_none_iff_exists'.1 ((h.eq_none ha.2).not.2 ha.1.ne')

/-- `f` permutes the roots from `1` to `n`. -/
structure IsShuffle (n : ℕ) (f : ℕ → ℕ) : Prop where
  injective : f.Injective
  fixed (a : ℕ) : a = 0 ∨ n < a → f a = a

theorem IsShuffle.le (h : IsShuffle m f) (le : m ≤ n) (ha : a ≤ n) : f a ≤ n :=
  not_lt.1 fun lt => ha.not_gt (h.injective (h.fixed (f a) (by omega)) ▸ lt)

theorem IsLabelling.comp (h : IsLabelling ρ) (hf : IsShuffle 7 f) : IsLabelling (ρ ∘ f) :=
  ⟨by simp [hf.fixed 0, h.zero],
    fun ha hb => (h.eq_iff (hf.le le_rfl ha) (hf.le le_rfl hb)).trans hf.injective.eq_iff⟩

/-- `F` depends only on the roots up to `n`. -/
def Reaches {M : Type*} (n : ℕ) (F : Labels N → M) : Prop :=
  ∀ ⦃ρ σ⦄, (∀ a ≤ n, ρ a = σ a) → F ρ = F σ

theorem Reaches.mono {M : Type*} {F : Labels N → M} (h : Reaches m F) (le : m ≤ n) : Reaches n F :=
  fun _ _ eq => h fun a ha => eq a (ha.trans le)

/-! ## Averages -/

/-- The labels, if the electrons come in the order `σ`. -/
def labels (σ : Equiv.Perm (Fin N)) : Labels N := fun a =>
  if h : a = 0 ∨ N < a then none else some (σ ⟨a - 1, by omega⟩)

@[simp] theorem labels_zero (σ : Equiv.Perm (Fin N)) : labels σ 0 = none := rfl

theorem isLabelling_labels (hN : 7 ≤ N) (σ : Equiv.Perm (Fin N)) : IsLabelling (labels σ) :=
  ⟨rfl, fun _ _ => by unfold labels; /-> ⊢ ((if h : a✝ = 0 ∨ N < a✝ then none else some (σ ⟨a✝ - 1, ⋯⟩)) = if h : b✝ = 0 ∨ N < b✝ then none else some (σ ⟨b✝ - 1, ⋯⟩)) ↔ a✝ = b✝ -/ split_ifs <;> simp <;> omega⟩

/-- The average over all orders of the electrons. -/
noncomputable abbrev average (F : Labels N → ℝ) : ℝ := 𝔼 σ, F (labels σ)

/-- Relabelling does not change an average. -/
theorem IsShuffle.average_comp (h : IsShuffle n f) (le : n ≤ N) (F : Labels N → ℝ) :
    average (fun ρ => F (ρ ∘ f)) = average F := by
  have maps (a) : f a = 0 ∨ N < f a ↔ a = 0 ∨ N < a := by
    grind only [h.fixed a, h.fixed (f a), @h.injective (f a) a]
  let τ (i : Fin N) : Fin N := ⟨f (i + 1) - 1, by grind⟩
  have inj : τ.Injective := fun i j eq => by grind [@h.injective (i + 1) (j + 1)]
  refine Fintype.expect_equiv (.mulRight (.ofBijective τ inj.bijective_of_finite)) _ _ fun σ =>
    congrArg F (funext fun a => ?_)
  --> σ : Equiv.Perm (Fin N);  a : ℕ
  --> ⊢ (labels σ ∘ f) a = labels ((Equiv.mulRight (Equiv.ofBijective τ ⋯)) σ) a
  cases a <;> simp [labels, maps, τ]

/-- **On average, the next root is any of the other electrons.** For `n = 1`, this splits a sum over
an electron and any charge into `N` terms with the background, `N` with the electron itself, and
`N (N - 1)` with the root `2`. -/
theorem Reaches.sum_average {B : Labels N → Charge N → ℝ} (h : Reaches n B) (hn : n < N) :
    ∑ a ∈ range (n + 2), N.descFactorial (max n a) * average (fun ρ => B ρ (ρ a)) =
      N.descFactorial n * average fun ρ => ∑ i, B ρ i := by
  have all (σ) : ∑ i, B (labels σ) i = ∑ a ∈ range (N + 1), B (labels σ) (labels σ a) := by
    rw [sum_range_succ', sum_range, Fintype.sum_option, ← Equiv.sum_comp σ, add_comm]
    --> ⊢ ∑ i, B (labels σ) (some (σ i)) + B (labels σ) none = ∑ i, B (labels σ) (labels σ (↑i + 1)) + B (labels σ) (labels σ 0)
    simp [labels, not_le_of_gt]
  -- The roots beyond `n` all have the same average, since we may exchange them.
  have same (k) (hk : k ∈ range (N - n)) :
      average (fun ρ => B ρ (ρ (n + 1 + k))) = average fun ρ => B ρ (ρ (n + 1)) := by
    rw [← IsShuffle.average_comp ⟨(Equiv.swap (n + 1) (n + 1 + k)).injective, by grind⟩ le_rfl]
    --> ⊢ (average fun ρ => B (ρ ∘ ⇑(Equiv.swap (n + 1) (n + 1 + k))) ((ρ ∘ ⇑(Equiv.swap (n + 1) (n + 1 + k))) (n + 1 + k))) = average fun ρ => B ρ (ρ (n + 1))
    exact congrArg _ (funext fun ρ => congr (h (by grind)) (by simp))
  conv_rhs => rw [average, funext all, expect_sum_comm, show N + 1 = n + 1 + (N - n) by omega,
    sum_range_add, sum_eq_card_nsmul same, mul_add, mul_sum]
  --> ⊢ … = ∑ i ∈ range (n + 1), ↑(N.descFactorial n) * 𝔼 i_1, B (labels i_1) (labels i_1 i) + ↑(N.descFactorial n) * #(range (N - n)) • average fun ρ => B ρ (ρ (n + 1))
  rw [sum_range_succ]
  --> ⊢ ((∑ x ∈ range (n + 1), ↑(N.descFactorial (max n x)) * average fun ρ => B ρ (ρ x)) + ↑(N.descFactorial (max n (n + 1))) * average fun ρ => B ρ (ρ (n + 1))) = …
  refine congrArg₂ _ (sum_congr rfl fun a ha => ?_) ?_
  --> a : ℕ;  ha : a ∈ range (n + 1)
  --> ⊢ (↑(N.descFactorial (max n a)) * average fun ρ => B ρ (ρ a)) = ↑(N.descFactorial n) * 𝔼 i, B (labels i) (labels i a)
  · rw [max_eq_left (mem_range_succ_iff.1 ha)]
  --> ⊢ (↑(N.descFactorial (max n (n + 1))) * average fun ρ => B ρ (ρ (n + 1))) = …
  · simp [mul_assoc, mul_left_comm]

/-- A sum over the electrons is an average over the root `1`. -/
theorem average_single (hN : 0 < N) (B : Charge N → ℝ) :
    N * average (fun ρ => B (ρ 1)) = ∑ i, B (some i) := by
  simpa [sum_range_succ, average] using Reaches.sum_average (B := fun _ => B) (fun _ _ _ => rfl) hN

/-- A sum over ordered pairs of distinct electrons is an average over the roots `1` and `2`. -/
theorem average_pair (hN : 1 < N) (B : Charge N → Charge N → ℝ) :
    N.descFactorial 2 * average (fun ρ => B (ρ 1) (ρ 2)) =
      ∑ i, (∑ j, B (some i) (some j) - B (some i) (some i)) := by
  have := Reaches.sum_average (B := fun ρ => B (ρ 1)) (fun _ _ eq => congrArg B (eq 1 le_rfl)) hN
  --> this : (∑ a ∈ range (1 + 2), ↑(N.descFactorial (max 1 a)) * average fun ρ => B (ρ 1) (ρ a)) = ↑(N.descFactorial 1) * average fun ρ => ∑ i, B (ρ 1) i
  rw [← average_single hN.pos fun i => ∑ j, B i (some j) - B i i]
  --> ⊢ … = ↑N * average fun ρ => ∑ j, B (ρ 1) (some j) - B (ρ 1) (ρ 1)
  simp [sum_range_succ, average, expect_add_distrib, expect_sub_distrib] at this ⊢
  --> this : ↑N * 𝔼 i, B (labels i 1) none + ↑N * 𝔼 i, B (labels i 1) (labels i 1) + ↑(N - 1) * ↑N * 𝔼 i, B (labels i 1) (labels i 2) = ↑N * (𝔼 i, B (labels i 1) none + 𝔼 i, ∑ i_1, B (labels i 1) (some i_1))
  --> ⊢ ↑(N - 1) * ↑N * 𝔼 i, B (labels i 1) (labels i 2) = ↑N * (𝔼 i, ∑ j, B (labels i 1) (some j) - 𝔼 i, B (labels i 1) (labels i 1))
  linarith

end Jellium.Calculus

end Calculus.Roots

section Calculus.Bond

/-! # Kernels between charges

We treat the background as one more charge, which is spread out and cannot move. Let each charge
carry a vector of numbers with spins, and let these interact through a matrix of kernels. If its
Fourier transform is positive, so is the total energy, whatever the vectors are. -/

open Finset MeasureTheory Numerics Real
open scoped ComplexConjugate RealInnerProductSpace

namespace Jellium.Calculus

open Crystal (heading)
open Ground

variable {N : ℕ} (ν : Measure (Point 2)) [IsFiniteMeasure ν] (i j : Charge N) (t : ℕ) (K : Kernel)
  (x : Config 2 N)

/-- A complex observable of `N` electrons. -/
abbrev Quantity (N : ℕ) := Obs (Config 2 N) ℂ

/-- The derivative at a charge. It vanishes for the background. -/
noncomputable abbrev nabla : Derivation ℂ (Quantity N) (Quantity N) := wirtinger (i.elim 0 move) t

@[simp] theorem nabla_none (f : Quantity N) : nabla none t f = 0 := by simp [wirtinger_apply]

/-- The position of a charge. -/
noncomputable def site : Config 2 N →L[ℝ] Point 2 := i.elim 0 .proj

/-- The shape of a charge. -/
noncomputable def cloud : Measure (Point 2) := i.elim ν fun _ => .dirac 0

instance isFiniteMeasure_cloud : IsFiniteMeasure (cloud ν i) := by
  cases i <;> dsimp [cloud] <;> infer_instance

/-- A kernel between two charges. For the background we integrate it over `ν`, with no minus
sign. -/
noncomputable def bond : Kernel →ₗ[ℂ] Quantity N := (Obs.pull (site i - site j) 0).toLinearMap ∘ₗ
  Obs.smear ((cloud ν i).prod (cloud ν j)) (.fst ℝ _ _ - .snd ℝ _ _)

theorem bond_apply : bond ν i j K x =
    ∫ y, K (site i x + y.1 - (site j x + y.2)) ∂(cloud ν i).prod (cloud ν j) := by
  simp [bond, Obs.smear_apply, add_sub_add_comm]

theorem bond_eq_integral :
    bond ν i j K x = ∫ y, ∫ z, K (site i x + y - (site j x + z)) ∂cloud ν j ∂cloud ν i := by
  rw [bond_apply, integral_prod _ (K.integrable_comp _)]

@[simp] theorem bond_some_some (i j : Fin N) : bond ν (some i) (some j) K = between i j K := by
  ext
  --> x✝ : Config 2 N  ⊢ ((bond ν (some i) (some j)) K) x✝ = ((between i j) K) x✝
  simp [bond_eq_integral, site, cloud]

@[simp] theorem bond_some_none (i : Fin N) : bond ν (some i) none K = ambient ν i K := by
  ext
  --> x✝ : Config 2 N  ⊢ ((bond ν (some i) none) K) x✝ = ((ambient ν i) K) x✝
  simp [bond_eq_integral, site, cloud, ambient_apply]

theorem ambient_map {𝕜 𝕜' : Type*} [RCLike 𝕜] [RCLike 𝕜'] (L : 𝕜 →L[ℝ] 𝕜') (i : Fin N)
    (K : Obs (Point 2) 𝕜) : ambient ν i (K.map L) x = L (ambient ν i K x) := by
  simp only [ambient_apply, Obs.map_apply]
  --> ⊢ ∫ (z : Point 2), L (K (x i - z)) ∂ν = L (∫ (z : Point 2), K (x i - z) ∂ν)
  exact L.integral_comp_comm (K.integrable_comp _)

theorem re_bond_none_none : (bond ν none none K x).re = mutualEnergy K.re ν ν := by
  rw [bond_apply, ← RCLike.re_to_complex, ← integral_re (K.integrable_comp _),
    integral_prod _ (K.integrable_comp _).re]
  --> ⊢ ∫ (x_1 : Point 2), ∫ (y : Point 2), RCLike.re (K ((site none) x + (x_1, y).1 - ((site none) x + (x_1, y).2))) ∂cloud ν none ∂cloud ν none = mutualEnergy (⇑(Obs.re K)) ν ν
  simp [site, cloud, mutualEnergy, chargePotential]

theorem star_bond : star (bond ν i j K) = bond ν i j (star K) := by
  ext
  --> x✝ : Config 2 N  ⊢ (star ((bond ν i j) K)) x✝ = ((bond ν i j) (star K)) x✝
  simp [bond_apply, integral_conj]

/-- Exchanging the ends of a bond gives the kernel's parity. -/
theorem bond_swap {K : Kernel} {c : ℂ} (h : ∀ r, K (-r) = c * K r) :
    bond ν i j K = c • bond ν j i K := by
  ext
  --> x✝ : Config 2 N  ⊢ ((bond ν i j) K) x✝ = (c • (bond ν j i) K) x✝
  rw [bond_apply, ← integral_prod_swap]
  --> ⊢ ∫ (z : Point 2 × Point 2), K ((site i) x✝ + z.swap.1 - ((site j) x✝ + z.swap.2)) ∂(cloud ν j).prod (cloud ν i) = (c • (bond ν j i) K) x✝
  simp [bond_apply, ← integral_const_mul, ← h]

/-- The derivative of a bond has opposite signs at its two ends, and vanishes elsewhere. -/
theorem nabla_bond {s : Charge N} (hs : s ≠ none) : nabla s t (bond ν i j K) =
    ((if i = s then 1 else 0) - if j = s then 1 else 0 : ℂ) • bond ν i j (ladder t K) := by
  obtain ⟨s, rfl⟩ := Option.ne_none_iff_exists'.1 hs
  --> s : Fin N;  hs : some s ≠ none
  --> ⊢ (nabla (some s) t) ((bond ν i j) K) = ((if i = some s then 1 else 0) - if j = some s then 1 else 0) • (bond ν i j) ((ladder t) K)
  have moved (i : Charge N) (y) : site i (Pi.single s y) = if i = some s then y else 0 := by
    cases i <;> simp [site, Pi.single_apply]
  split_ifs with hi hj hj <;> simp [wirtinger_apply, bond, moved, hi, hj]

/-! ## Bochner's theorem -/

/-- `K` has this spin, and its spectrum is `f` times that of a raised charge. -/
def HasTransform (K : Kernel) (spin : ℤ) (f : ℝ → ℝ) : Prop := ∃ g, HasWaves K g ∧
  ∀ k > 0, ∀ φ, g (k • heading φ) = cis (spin * (φ + π / 2)) * (damping 1 k * f k : ℝ)

protected theorem HasTransform.sum {n : ℕ} {K : ℕ → Kernel} {l : ℤ} {f : ℕ → ℝ → ℝ} (c : ℕ → ℝ)
    (h : ∀ i < n, HasTransform (K i) l (f i)) :
    HasTransform (∑ i ∈ range n, (c i : ℂ) • K i) l fun k => ∑ i ∈ range n, c i * f i k := by
  choose! g waves eq using h
  --> g : ℕ → Point 2 → ℂ;  waves : ∀ i < n, HasWaves (⇑(K i)) (g i)
  --> eq : ∀ i < n, ∀ k > 0, ∀ (φ : ℝ), g i (k • heading φ) = cis (↑l * (φ + π / 2)) * ↑(damping 1 k * f i k)
  simp only [← mem_range] at eq
  --> eq : ∀ i ∈ range n, ∀ k > 0, ∀ (φ : ℝ), g i (k • heading φ) = cis (↑l * (φ + π / 2)) * ↑(damping 1 k * f i k)
  exact ⟨_, .sum c waves, fun k hk φ => by
    --> k : ℝ;  hk : k > 0;  φ : ℝ
    --> ⊢ ∑ i ∈ range n, ↑(c i) * g i (k • heading φ) = cis (↑l * (φ + π / 2)) * ↑(damping 1 k * (fun k => ∑ i ∈ range n, c i * f i k) k)
    simp +contextual only [eq, hk, Complex.ofReal_mul, Complex.ofReal_sum, mul_sum, mul_left_comm]⟩

/-- For the kernels of a certificate, the factor `f` is a polynomial. -/
theorem hasTransform_radial (p q low length : ℕ) (w : ℕ → ℝ) :
    HasTransform (jet p q (radial 2 low length w)) (p - q) fun k =>
      ∑ i ∈ range length, w i * ((-1) ^ q * k ^ (p + q + low + i)) := by
  simp only [radial, map_sum, map_smul]
  --> ⊢ HasTransform (∑ x ∈ range length, ↑(w x) • (jet p q) (mode 2 (low + x))) (↑p - ↑q) …
  refine .sum w fun i _ => ⟨_, hasWaves_mode .., fun k hk φ => ?_⟩
  --> i : ℕ;  x✝ : i < length;  k : ℝ;  hk : k > 0;  φ : ℝ
  --> ⊢ modeWave p q (low + i) (k • heading φ) = cis (↑(↑p - ↑q) * (φ + π / 2)) * ↑(damping 1 k * (fun k => (-1) ^ q * k ^ (p + q + low + i)) k)
  have turn : cis (φ + π / 2) = .I * cis φ ∧ .I * cis (-φ) = -1 * cis (-(φ + π / 2)) := by
    simp [Complex.ext_iff, cos_add, sin_add]
  rw [Int.cast_sub, sub_mul, sub_eq_add_neg, ← mul_neg, cis_add]
  --> ⊢ … = cis (↑↑p * (φ + π / 2)) * cis (↑↑q * -(φ + π / 2)) * …
  push_cast [modeWave, coord_heading, norm_smul, norm_of_nonneg hk.le, Crystal.norm_heading,
    mul_one, ← cis_pow, mul_left_comm Complex.I, turn, mul_pow]
  --> ⊢ ↑k ^ p * (Complex.I ^ p * cis φ ^ p) * (↑k ^ q * ((-1) ^ q * cis (-(φ + π / 2)) ^ q)) * (↑k ^ (low + i) * ↑(damping 1 k)) = Complex.I ^ p * cis φ ^ p * cis (-(φ + π / 2)) ^ q * (↑(damping 1 k) * ((-1) ^ q * ↑k ^ (p + q + low + i)))
  ring

/-- The amplitude with which a charge emits the wave `k`. -/
noncomputable def amplitude (k : Point 2) : ℂ := ∫ y, cis ⟪k, site i x + y⟫ ∂cloud ν i

/-- A double sum of bonds, as an integral over the wave vectors. -/
theorem HasWaves.sum_bond {K : Kernel} {g : Point 2 → ℂ} (h : HasWaves K g) (u v : Charge N → ℂ) :
    letI F k := (∑ i, u i * amplitude ν i x k) * (g k * ∑ j, v j * amplitude ν j x (-k))
    Integrable F ∧ ∫ k, F k = ∑ i, ∑ j, u i * (bond ν i j K x * v j) := by
  let W (i j k) (y : Point 2 × Point 2) := g k * cis ⟪k, site i x + y.1 - (site j x + y.2)⟫
  have int (i j) : Integrable (W i j).uncurry (volume.prod ((cloud ν i).prod (cloud ν j))) :=
    integrable_mul_cis (h.1.comp_fst _)
  have eq (k) : (∑ i, u i * amplitude ν i x k) * (g k * ∑ j, v j * amplitude ν j x (-k)) =
      ∑ i, ∑ j, u i * v j * ∫ y, W i j k y ∂(cloud ν i).prod (cloud ν j) := by
    rw [mul_sum, sum_mul_sum]
    --> ⊢ ∑ i, ∑ j, u i * amplitude ν i x k * (g k * (v j * amplitude ν j x (-k))) = …
    congr! 2 with i - j
    --> i j : Charge N;  a✝ : j ∈ univ
    --> ⊢ u i * amplitude ν i x k * (g k * (v j * amplitude ν j x (-k))) = u i * v j * ∫ (y : Point 2 × Point 2), W i j k y ∂(cloud ν i).prod (cloud ν j)
    simp only [W, inner_sub_right, sub_eq_add_neg (G := ℝ), ← inner_neg_left, cis_add]
    --> ⊢ … = u i * v j * ∫ (y : Point 2 × Point 2), g k * (cis ⟪k, (site i) x + y.1⟫ * cis ⟪-k, (site j) x + y.2⟫) ∂(cloud ν i).prod (cloud ν j)
    rw [integral_const_mul, integral_prod_mul (cis ⟪k, site i x + ·⟫) (cis ⟪-k, site j x + ·⟫),
      amplitude, amplitude]
    --> ⊢ (u i * ∫ (y : Point 2), cis ⟪k, (site i) x + y⟫ ∂cloud ν i) * (g k * (v j * ∫ (y : Point 2), cis ⟪-k, (site j) x + y⟫ ∂cloud ν j)) = u i * v j * (g k * ((∫ (x_1 : Point 2), cis ⟪k, (site i) x + x_1⟫ ∂cloud ν i) * ∫ (y : Point 2), cis ⟪-k, (site j) x + y⟫ ∂cloud ν j))
    ring
  have each (p : Charge N × Charge N) (_ : p ∈ univ) :=
    (int p.1 p.2).integral_prod_left.const_mul (u p.1 * v p.2)
  --> each : ∀ p ∈ univ, Integrable (fun x => u p.1 * v p.2 * ∫ (y : Point 2 × Point 2), Function.uncurry (W p.1 p.2) (x, y) ∂(cloud ν p.1).prod (cloud ν p.2)) volume
  simp only [eq, ← Fintype.sum_prod_type']
  --> ⊢ Integrable (fun k => ∑ x, u x.1 * v x.2 * ∫ (y : Point 2 × Point 2), W x.1 x.2 k y ∂(cloud ν x.1).prod (cloud ν x.2)) volume ∧ ∫ (k : Point 2), ∑ x, u x.1 * v x.2 * ∫ (y : Point 2 × Point 2), W x.1 x.2 k y ∂(cloud ν x.1).prod (cloud ν x.2) = ∑ x_1, u x_1.1 * (((bond ν x_1.1 x_1.2) K) x * v x_1.2)
  refine ⟨integrable_finsetSum _ each,
    (integral_finsetSum _ each).trans (sum_congr rfl fun p _ => ?_)⟩
  --> p : Charge N × Charge N;  x✝ : p ∈ univ
  --> ⊢ ∫ (a : Point 2), u p.1 * v p.2 * ∫ (y : Point 2 × Point 2), Function.uncurry (W p.1 p.2) (a, y) ∂(cloud ν p.1).prod (cloud ν p.2) = u p.1 * (((bond ν p.1 p.2) K) x * v p.2)
  simp only [Function.uncurry_apply_pair, bond_apply, h.eq]
  --> ⊢ ∫ (a : Point 2), u p.1 * v p.2 * ∫ (y : Point 2 × Point 2), W p.1 p.2 a y ∂(cloud ν p.1).prod (cloud ν p.2) = u p.1 * ((∫ (y : Point 2 × Point 2), ∫ (k : Point 2), g k * cis ⟪k, (site p.1) x + y.1 - ((site p.2) x + y.2)⟫ ∂(cloud ν p.1).prod (cloud ν p.2)) * v p.2)
  rw [integral_const_mul, integral_integral_swap (int ..)]
  --> ⊢ u p.1 * v p.2 * ∫ (y : Point 2 × Point 2), ∫ (x : Point 2), W p.1 p.2 x y ∂(cloud ν p.1).prod (cloud ν p.2) = …
  ring

/-- **Bochner's theorem**, for charges with spins. This is the paper's rule for waves. Charge `i`
carries the numbers `u i a`, with the spins `l a`. The sum includes `i = j`, and the background. -/
theorem sum_form_bond_nonneg {n : ℕ} {K : ℕ → ℕ → ℕ → Kernel} {f : ℕ → ℕ → ℕ → ℝ → ℝ} (l : ℕ → ℕ)
    (h : ∀ a < n, ∀ b < n, ∀ t < 2, HasTransform (K a b t) (entrySpin l a b t) (f a b t))
    (pos : ∀ k > 0, ∀ v < 2, psd n fun a b => f a b 0 k + (-1) ^ (v + l b) * f a b 1 k)
    (u : Charge N → ℕ → ℂ) :
    0 ≤ ∑ i, ∑ j, form n (fun a b t => bond ν i j (K a b t) x) (u i) (u j) := by
  choose! g waves polar using h
  -- The sum is the integral of a form `F k` in the total amplitudes at `k` and `-k`.
  --> g : ℕ → ℕ → ℕ → Point 2 → ℂ;  waves : ∀ a < n, ∀ b < n, ∀ t < 2, HasWaves (⇑(K a b t)) (g a b t)
  --> polar : ∀ a < n, ∀ b < n, ∀ t < 2, ∀ k > 0, ∀ (φ : ℝ), g a b t (k • heading φ) = cis (↑(entrySpin l a b t) * (φ + π / 2)) * ↑(damping 1 k * f a b t k)
  let U (k a) := ∑ i, u i a * amplitude ν i x k
  let F (k) := crossForm n (g · · · k) (U k) (U k) (U (-k))
  obtain ⟨int, eq⟩ : Integrable F ∧
      ∫ k, F k = ∑ i, ∑ j, form n (fun a b t => bond ν i j (K a b t) x) (u i) (u j) := by
    have bar (k b) : conj (U k b) = ∑ j, conj (u j b) * amplitude ν j x (-k) := by
      simp only [U, map_sum, map_mul, amplitude, ← integral_conj, conj_cis, inner_neg_left]
    have each (p) (hp : p ∈ range n ×ˢ range n) (t ht) :=
      (waves p.1 (by grind) p.2 (by grind) t ht).sum_bond ν x (u · p.1)
    --> each : ∀ p ∈ range n ×ˢ range n, ∀ t < 2, ∀ (v : Charge N → ℂ), Integrable (fun k => (∑ i, u i p.1 * amplitude ν i x k) * (g p.1 p.2 t k * ∑ j, v j * amplitude ν j x (-k))) volume ∧ ∫ (k : Point 2), (fun k => (∑ i, u i p.1 * amplitude ν i x k) * (g p.1 p.2 t k * ∑ j, v j * amplitude ν j x (-k))) k = ∑ i, ∑ j, u i p.1 * (((bond ν i j) (K p.1 p.2 t)) x * v j)
    have first (p hp) := each p hp 0 two_pos (conj <| u · p.2)
    --> first : ∀ p ∈ range n ×ˢ range n, Integrable (fun k => (∑ i, u i p.1 * amplitude ν i x k) * (g p.1 p.2 0 k * ∑ j, (starRingEnd ℂ) (u j p.2) * amplitude ν j x (-k))) volume ∧ ∫ (k : Point 2), (fun k => (∑ i, u i p.1 * amplitude ν i x k) * (g p.1 p.2 0 k * ∑ j, (starRingEnd ℂ) (u j p.2) * amplitude ν j x (-k))) k = ∑ i, ∑ j, u i p.1 * (((bond ν i j) (K p.1 p.2 0)) x * (starRingEnd ℂ) (u j p.2))
    have second (p hp) := each p hp 1 one_lt_two (u · p.2)
    --> second : ∀ p ∈ range n ×ˢ range n, Integrable (fun k => (∑ i, u i p.1 * amplitude ν i x k) * (g p.1 p.2 1 k * ∑ j, u j p.2 * amplitude ν j x (-k))) volume ∧ ∫ (k : Point 2), (fun k => (∑ i, u i p.1 * amplitude ν i x k) * (g p.1 p.2 1 k * ∑ j, u j p.2 * amplitude ν j x (-k))) k = ∑ i, ∑ j, u i p.1 * (((bond ν i j) (K p.1 p.2 1)) x * u j p.2)
    have int (p hp) := (first p hp).1.add (second p hp).1
    --> int : ∀ p ∈ range n ×ˢ range n, Integrable ((fun k => (∑ i, u i p.1 * amplitude ν i x k) * (g p.1 p.2 0 k * ∑ j, (starRingEnd ℂ) (u j p.2) * amplitude ν j x (-k))) + fun k => (∑ i, u i p.1 * amplitude ν i x k) * (g p.1 p.2 1 k * ∑ j, u j p.2 * amplitude ν j x (-k))) volume
    simp only [F, form, crossForm, ← sum_product' (range n), bar, mul_add,
      sum_comm (s := univ) (t := _ ×ˢ _)]
    refine ⟨integrable_finsetSum _ fun p hp => (int p hp).re,
      (integral_finsetSum _ fun p hp => (int p hp).re).trans (sum_congr rfl fun p hp => ?_)⟩
    --> p : ℕ × ℕ;  hp : p ∈ range n ×ˢ range n
    --> ⊢ ∫ (a : Point 2), RCLike.re (((fun k => (∑ i, u i p.1 * amplitude ν i x k) * (g p.1 p.2 0 k * ∑ j, (starRingEnd ℂ) (u j p.2) * amplitude ν j x (-k))) + fun k => (∑ i, u i p.1 * amplitude ν i x k) * (g p.1 p.2 1 k * ∑ j, u j p.2 * amplitude ν j x (-k))) a) = ∑ x_1, ∑ x_2, (u x_1 p.1 * (((bond ν x_1 x_2) (K p.1 p.2 0)) x * (starRingEnd ℂ) (u x_2 p.2)) + u x_1 p.1 * (((bond ν x_1 x_2) (K p.1 p.2 1)) x * u x_2 p.2)).re
    rw [integral_re (int p hp), integral_add' (first p hp).1 (second p hp).1, (first p hp).2,
      (second p hp).2]
    --> ⊢ RCLike.re (∑ i, ∑ j, u i p.1 * (((bond ν i j) (K p.1 p.2 0)) x * (starRingEnd ℂ) (u j p.2)) + ∑ i, ∑ j, u i p.1 * (((bond ν i j) (K p.1 p.2 1)) x * u j p.2)) = …
    simp only [← sum_add_distrib, RCLike.re_to_complex, Complex.re_sum]
  -- Opposite wave vectors are coupled, so we take them together.
  suffices 0 ≤ ∫ k, F k + F (-k) by
    --> this : 0 ≤ ∫ (k : Point 2), F k + F (-k)
    rwa [integral_add int int.comp_neg, integral_neg_eq_self, eq, nonneg_add_self_iff] at this
  refine integral_nonneg_of_ae ((Measure.ae_ne _ 0).mono fun k hk => ?_)
  --> k : Point 2;  hk : k ≠ 0  ⊢ 0 k ≤ (fun k => F k + F (-k)) k
  obtain ⟨φ, hφ⟩ := exists_heading k
  --> φ : ℝ;  hφ : k = ‖k‖ • heading φ
  have back : -k = ‖k‖ • heading (φ + π) := by
    nth_rw 1 [hφ]
    --> ⊢ -(‖k‖ • heading φ) = ‖k‖ • heading (φ + π)
    ext m
    --> m : Fin 2  ⊢ (-(‖k‖ • heading φ)).ofLp m = (‖k‖ • heading (φ + π)).ofLp m
    fin_cases m <;> simp [heading]
  rw [← norm_pos_iff] at hk
  -- Reversing `k` is a half turn, which multiplies a variable of spin `l` by `(-1) ^ l`.
  --> hk : 0 < ‖k‖
  let M (a b t) := (-1) ^ (t * l b) * g a b t k
  have odd (a b t : ℕ) (ha : a ∈ range n) (hb : b ∈ range n) (ht : t < 2) :
      g a b t (-k) = (-1) ^ l a * (-1) ^ l b * g a b t k := by
    rw [mem_range] at ha hb
    --> ha : a < n;  hb : b < n
    nth_rw 2 [hφ]
    --> ⊢ g a b t (-k) = (-1) ^ l a * (-1) ^ l b * g a b t (‖k‖ • heading φ)
    rw [back, polar a ha b hb t ht _ hk, polar a ha b hb t ht _ hk, add_right_comm, mul_add,
      cis_add, mul_comm (cis _), mul_assoc]
    --> ⊢ cis (↑(entrySpin l a b t) * π) * (cis (↑(entrySpin l a b t) * (φ + π / 2)) * ↑(damping 1 ‖k‖ * f a b t ‖k‖)) = (-1) ^ l a * (-1) ^ l b * (cis (↑(entrySpin l a b t) * (φ + π / 2)) * ↑(damping 1 ‖k‖ * f a b t ‖k‖))
    congr 1
    --> ⊢ cis (↑(entrySpin l a b t) * π) = (-1) ^ l a * (-1) ^ l b
    have half : cis π = -1 := by simp [cis]
    interval_cases t <;> simp [entrySpin, sub_eq_add_neg, add_mul, cis_add, ← conj_cis, ← cis_pow,
      half, mul_comm ((-1 : ℂ) ^ l b)]
  have sum : F k + F (-k) = crossForm n M (U k) (U k) (fun a => (-1) ^ l a * U (-k) a) +
      crossForm n M (fun a => (-1) ^ l a * U (-k) a) (fun a => (-1) ^ l a * U (-k) a) (U k) := by
    simp +contextual only [F, crossForm, M, odd, two_pos,
      one_lt_two, neg_neg, zero_mul, one_mul, map_mul, map_pow, map_neg, map_one]
    congr! 4 with a - b - a - b <;> rcases neg_one_pow_eq_or ℂ (l b) with h | h <;> rw [h] <;> ring
  -- What is left is invariant under rotations, so it splits into the two real matrices of `pos`.
  have nonneg (u) : 0 ≤ form n M u u := form_nonneg (φ := φ + π / 2) l
    (A := fun a b t => (-1) ^ (t * l b) * (damping 1 ‖k‖ * f a b t ‖k‖))
    (fun v hv => psd_of_scaled (pos _ hk v hv) (fun _ => √|damping 1 ‖k‖|) fun a _ b _ => by
      --> eq : ∫ (k : Point 2), F k = ∑ i, ∑ j, form n (fun a b t => ((bond ν i j) (K a b t)) x) (u✝ i) (u✝ j)
      --> u : ℕ → ℂ;  v : ℕ;  hv : v < 2;  a : ℕ;  x✝¹ : a < n;  b : ℕ;  x✝ : b < n
      --> ⊢ (-1) ^ (0 * l b) * (damping 1 ‖k‖ * f a b 0 ‖k‖) + (-1) ^ v * ((-1) ^ (1 * l b) * (damping 1 ‖k‖ * f a b 1 ‖k‖)) = √|damping 1 ‖k‖| * √|damping 1 ‖k‖| * (f a b 0 ‖k‖ + (-1) ^ (v + l b) * f a b 1 ‖k‖)
      rw [mul_self_sqrt (abs_nonneg _), abs_damping]; /-> ⊢ … = damping 1 ‖k‖ * … -/ ring)
    fun a ha b hb t ht => by
      --> eq : ∫ (k : Point 2), F k = ∑ i, ∑ j, form n (fun a b t => ((bond ν i j) (K a b t)) x) (u✝ i) (u✝ j)
      --> u : ℕ → ℂ;  a : ℕ;  ha : a < n;  b : ℕ;  hb : b < n;  t : ℕ;  ht : t < 2
      --> ⊢ M a b t = cis (↑(entrySpin l a b t) * (φ + π / 2)) * ↑((-1) ^ (t * l b) * (damping 1 ‖k‖ * f a b t ‖k‖))
      have := polar a ha b hb t ht _ hk φ
      --> this : g a b t (‖k‖ • heading φ) = cis (↑(entrySpin l a b t) * (φ + π / 2)) * ↑(damping 1 ‖k‖ * f a b t ‖k‖)
      rw [← hφ] at this
      --> this : g a b t k = cis (↑(entrySpin l a b t) * (φ + π / 2)) * ↑(damping 1 ‖k‖ * f a b t ‖k‖)
      push_cast [M, this]
      --> ⊢ (-1) ^ (t * l b) * (… * (↑(damping 1 ‖k‖) * ↑(f a b t ‖k‖))) = cis (↑(entrySpin l a b t) * (φ + π / 2)) * ((-1) ^ (t * l b) * (↑(damping 1 ‖k‖) * ↑(f a b t ‖k‖)))
      ring
  exact (crossForm_add_nonneg nonneg).trans_eq sum.symm

end Jellium.Calculus

end Calculus.Bond

section Calculus.Jets

/-! # The derivatives of `log ψ`

These are the variables of our bootstrap. We make them from any drift `v` without curl, and only
think of that as `∇ log ψ`. A *place* is a charge and a sign, and a derivative is taken at a list of
places, whose order does not matter. A mirror changes all the signs.

For example, `logJet v [(i, 0)]` is the paper's `vᵢ` as a complex number, and `[(i, 1)]` gives its
conjugate. The list `[(i, 0), (i, 1)]` gives the trace of `Aᵢᵢ`, and the four lists
`[(i, t), (j, t')]` give all of `Aᵢⱼ`. -/

namespace Jellium.Calculus

open Ground Obs

-- These take long to fail on observables.
attribute [-simp] RCLike.star_def BooleanRing.mul_add_mul

variable {N : ℕ} (v : Fin N × Fin 2 → Obs (Config 2 N) ℝ) (i j : Charge N) (m t t' : ℕ)
  (f : Quantity N) {l l' : List (Charge N × ℕ)}

theorem nabla_some (i : Fin N) : nabla (some i) t f =
    ∂[axes 2 N (i, 0)] f + ((-1) ^ t * Complex.I) • ∂[axes 2 N (i, 1)] f := by
  simp [wirtinger_apply]

/-- The derivative at a list of places. -/
noncomputable def nablas : List (Charge N × ℕ) → Module.End ℂ (Quantity N)
  | [] => 1
  | p :: l => nablas l * (nabla p.1 p.2).toLinearMap

@[simp] theorem nablas_nil : nablas [] f = f := rfl

@[simp] theorem nablas_cons (p) : nablas (p :: l) f = nablas l (nabla p.1 p.2 f) := rfl

theorem nabla_nablas : nabla i t (nablas l f) = nablas ((i, t) :: l) f := by
  induction l generalizing f with
  --> ⊢ (nabla i t) ((nablas []) f) = (nablas [(i, t)]) f
  | nil => rfl
  --> p : Charge N × ℕ;  ih : ∀ (f : Quantity N), (nabla i t) ((nablas l) f) = (nablas ((i, t) :: l)) f
  --> ⊢ (nabla i t) ((nablas (p :: l)) f) = (nablas ((i, t) :: p :: l)) f
  | cons p l ih => exact (ih _).trans (congrArg (nablas l) (wirtinger_comm ..))

theorem nablas_perm (h : l.Perm l') : nablas l f = nablas l' f := by
  induction h generalizing f with
  --> x✝ y✝ : Charge N × ℕ  ⊢ (nablas (y✝ :: x✝ :: l)) f = (nablas (x✝ :: y✝ :: l)) f
  | swap _ _ l => exact congrArg (nablas l) (wirtinger_comm ..)
  | _ => simp only [nablas_cons, *]

/-- The derivative of `log ψ` at one place. -/
noncomputable def velocity : Quantity N :=
  i.elim 0 fun i => ofReal (v (i, 0)) + ((-1) ^ t * Complex.I) • ofReal (v (i, 1))

@[simp] theorem velocity_none : velocity v none t = 0 := rfl

/-- The velocity is a gradient. -/
theorem nabla_velocity (curl : IsCurlFree (axes 2 N) v) :
    nabla i t (velocity v j t') = nabla j t' (velocity v i t) := by
  rcases i with _ | i <;> rcases j with _ | j <;>
    simp only [velocity, Option.elim_none, Option.elim_some, nabla_none, map_zero]
  --> i j : Fin N
  --> ⊢ (nabla (some i) t) (ofReal (v (j, 0)) + ((-1) ^ t' * Complex.I) • ofReal (v (j, 1))) = (nabla (some j) t') (ofReal (v (i, 0)) + ((-1) ^ t * Complex.I) • ofReal (v (i, 1)))
  simp only [nabla_some, map_add, Derivation.map_smul, deriv_map, curl (i, _) (j, _)]
  module

/-- The derivative of `log ψ` at a list of places. We have no use for `log ψ` itself, which is
unbounded. -/
noncomputable def logJet : List (Charge N × ℕ) → Quantity N
  | [] => 0
  | p :: l => nablas l (velocity v p.1 p.2)

theorem nabla_logJet (curl : IsCurlFree (axes 2 N) v) (ne : l ≠ []) :
    nabla i t (logJet v l) = logJet v ((i, t) :: l) := by
  obtain ⟨p, l, rfl⟩ := List.exists_cons_of_ne_nil ne
  --> p : Charge N × ℕ;  ne : p :: l ≠ []  ⊢ (nabla i t) (logJet v (p :: l)) = logJet v ((i, t) :: p :: l)
  exact (nabla_nablas ..).trans (congrArg (nablas l) (nabla_velocity (curl := curl) ..))

theorem logJet_perm (curl : IsCurlFree (axes 2 N) v) (h : l.Perm l') :
    logJet v l = logJet v l' := by
  induction h with
  --> x✝ : Charge N × ℕ;  h : l₁✝.Perm l₂✝;  a_ih✝ : logJet v l₁✝ = logJet v l₂✝
  --> ⊢ logJet v (x✝ :: l₁✝) = logJet v (x✝ :: l₂✝)
  | cons _ h => exact nablas_perm _ h
  --> x✝ y✝ : Charge N × ℕ  ⊢ logJet v (y✝ :: x✝ :: l) = logJet v (x✝ :: y✝ :: l)
  | swap _ _ l => exact congrArg (nablas l) (nabla_velocity (curl := curl) ..)
  | _ => simp only [*]

/-! ## Mirrors -/

/-- The complex conjugate, taken `m` times. -/
noncomputable def mirror : Quantity N →ₐ[ℝ] Quantity N :=
  if m % 2 = 0 then .id ℝ _
  else { starRingEnd _ with commutes' := fun _ => Obs.ext fun _ => Complex.conj_ofReal _ }

theorem mirror_apply : mirror m f = if m % 2 = 0 then f else star f := by
  rw [mirror]
  --> ⊢ (if m % 2 = 0 then AlgHom.id ℝ (Quantity N) else let __src := starRingEnd (Quantity N); { toRingHom := __src, commutes' := ⋯ }) f = if m % 2 = 0 then f else star f
  split_ifs <;> rfl

theorem re_mirror (x : Config 2 N) : (mirror m f x).re = (f x).re := by
  rw [mirror_apply]
  --> ⊢ ((if m % 2 = 0 then f else star f) x).re = (f x).re
  split_ifs <;> rfl

theorem mirror_ofReal (f : Obs (Config 2 N) ℝ) : mirror m f.ofReal = f.ofReal :=
  (mirror_apply ..).trans (ite_eq_left_iff.2 fun _ => Obs.ext fun _ => Complex.conj_ofReal _)

theorem mirror_nabla : mirror m (nabla i t f) = nabla i ((t + m) % 2) (mirror m f) := by
  rw [← Nat.add_mod_mod]
  --> ⊢ (mirror m) ((nabla i t) f) = (nabla i ((t + m % 2) % 2)) ((mirror m) f)
  rcases m.mod_two_eq_zero_or_one with h | h <;> simp [mirror_apply, h, star_wirtinger, nabla]

theorem mirror_nablas :
    mirror m (nablas l f) = nablas (l.map fun p => (p.1, (p.2 + m) % 2)) (mirror m f) := by
  induction l generalizing f <;> simp [mirror_nabla, *]

theorem mirror_logJet : mirror m (logJet v l) = logJet v (l.map fun p => (p.1, (p.2 + m) % 2)) := by
  rcases l with _ | ⟨⟨i, t⟩, l⟩
  --> ⊢ (mirror m) (logJet v []) = logJet v (List.map (fun p => (p.1, (p.2 + m) % 2)) [])
  · exact map_zero _
  --> i : Charge N;  t : ℕ
  --> ⊢ (mirror m) (logJet v ((i, t) :: l)) = logJet v (List.map (fun p => (p.1, (p.2 + m) % 2)) ((i, t) :: l))
  refine (mirror_nablas ..).trans (congrArg _ (Obs.ext fun x => ?_))
  --> x : Config 2 N
  --> ⊢ ((mirror m) (velocity v (i, t).1 (i, t).2)) x = (velocity v ((fun p => (p.1, (p.2 + m) % 2)) (i, t)).1 ((fun p => (p.1, (p.2 + m) % 2)) (i, t)).2) x
  simp only [velocity, ← neg_one_pow_eq_pow_mod_two, pow_add, mirror_apply, ← Nat.even_iff]
  --> ⊢ (if Even m then Option.elim i 0 fun i => ofReal (v (i, 0)) + ((-1) ^ t * Complex.I) • ofReal (v (i, 1)) else star (Option.elim i 0 fun i => ofReal (v (i, 0)) + ((-1) ^ t * Complex.I) • ofReal (v (i, 1)))) x = (Option.elim i 0 fun i => ofReal (v (i, 0)) + ((-1) ^ t * (-1) ^ m * Complex.I) • ofReal (v (i, 1))) x
  cases i <;> split_ifs with h <;> simp [neg_one_pow_eq_ite (n := m), h]

end Jellium.Calculus

end Calculus.Jets

section Calculus.Laws

/-! # The three rules, in complex notation

We restate integration by parts, Riccati's equation and the limit on crowding, for complex
observables and with sums over all charges. They are the only quantum mechanics in a certificate. -/

open Finset Numerics

namespace Jellium.Calculus

open Ground Obs

-- These take long to fail on observables.
attribute [-simp] RCLike.star_def BooleanRing.mul_add_mul

variable {N : ℕ} {W : Obs (Config 2 N) ℝ} {v : Fin N × Fin 2 → Obs (Config 2 N) ℝ} (i : Charge N)
  (t : ℕ) (f : Quantity N)

/-- **Integration by parts.** -/
theorem isCertified_parts :
    IsCertified (axes 2 N) W v fun x => ((nabla i t f + 2 * velocity v i t * f) x).re := by
  rcases i with _ | i
  --> ⊢ IsCertified (⇑(axes 2 N)) W v fun x => (((nabla none t) f + 2 * velocity v none t * f) x).re
  · exact .of_nonneg (by simp)
  --> i : Fin N
  --> ⊢ IsCertified (⇑(axes 2 N)) W v fun x => (((nabla (some i) t) f + 2 * velocity v (some i) t * f) x).re
  refine ((IsCertified.parts (i, 0) f.re).add (.parts (i, 1) (-(-1 : ℝ) ^ t • f.im))).mono
    fun x => le_of_eq ?_
  --> x : Config 2 N
  --> ⊢ (∂[(axes 2 N) (i, 0)] (re f)) x + 2 * (v (i, 0)) x * (re f) x + ((∂[(axes 2 N) (i, 1)] (-(-1) ^ t • im f)) x + 2 * (v (i, 1)) x * (-(-1) ^ t • im f) x) = …
  rcases t.even_or_odd with h | h <;> simp [nabla_some, velocity, h.neg_one_pow] <;> ring

/-! ## Riccati's equations -/

variable (W v) in
/-- The rules say that `f` vanishes, as far as multiplying it by any *test* `T` can tell. -/
def IsNull : Prop := ∀ T, IsCertified (axes 2 N) W v fun x => ((T * f : Quantity N) x).re

variable {f} in
/-- The derivatives of a null quantity are null, by integration by parts. -/
protected theorem IsNull.nablas (h : IsNull W v f) (l : List _) : IsNull W v (nablas l f) := by
  induction l generalizing f with
  --> ⊢ IsNull W v ((nablas []) f)
  | nil => exact h
  | cons p l ih =>
    --> p : Charge N × ℕ;  ih : ∀ {f : Quantity N}, IsNull W v f → IsNull W v ((nablas l) f)
    --> ⊢ IsNull W v ((nablas (p :: l)) f)
    refine ih (f := nabla p.1 p.2 f) fun T => ((isCertified_parts p.1 p.2 (T * f)).add
      (h (-(nabla p.1 p.2 T + 2 * velocity v p.1 p.2 * T)))).mono fun x => le_of_eq ?_
    --> T : Quantity N;  x : Config 2 N
    --> ⊢ (((nabla p.1 p.2) (T * f) + 2 * velocity v p.1 p.2 * (T * f)) x).re + ((-((nabla p.1 p.2) T + 2 * velocity v p.1 p.2 * T) * f) x).re = ((T * (nabla p.1 p.2) f) x).re
    rw [← Complex.add_re, ← add_apply, Derivation.leibniz, smul_eq_mul, smul_eq_mul]
    --> ⊢ ((T * (nabla p.1 p.2) f + f * (nabla p.1 p.2) T + 2 * velocity v p.1 p.2 * (T * f) + … * f) x).re = ((T * (nabla p.1 p.2) f) x).re
    congr 2
    --> ⊢ … + … = T * (nabla p.1 p.2) f
    ring

/-- **Riccati's equation** is the derivative of Schrödinger's. The sum is `Δψ / ψ`. -/
theorem isNull_riccati (curl : IsCurlFree (axes 2 N) v) (i : Fin N) : IsNull W v (nabla (some i) t
    (∑ j, (nabla j 1 (velocity v j 0) + velocity v j 0 * velocity v j 1) - 2 * W.ofReal)) := by
  have kinetic : ∑ j, (nabla j 1 (velocity v j 0) + velocity v j 0 * velocity v j 1) =
      (bohm (axes 2 N) v).ofReal := by
    rw [bohm, Fintype.sum_prod_type, map_sum, Fintype.sum_option, nabla_none, velocity_none,
      zero_mul, zero_add, zero_add]
    --> ⊢ ∑ i, ((nabla (some i) 1) (velocity v (some i) 0) + velocity v (some i) 0 * velocity v (some i) 1) = ∑ x, ofReal (∑ y, (∂[(axes 2 N) (x, y)] (v (x, y)) + v (x, y) ^ 2))
    refine sum_congr rfl fun j _ => Obs.ext fun x => ?_
    --> j : Fin N;  x✝ : j ∈ univ;  x : Config 2 N
    --> ⊢ ((nabla (some j) 1) (velocity v (some j) 0) + velocity v (some j) 0 * velocity v (some j) 1) x = (ofReal (∑ y, (∂[(axes 2 N) (j, y)] (v (j, y)) + v (j, y) ^ 2))) x
    simp [velocity, nabla_some, curl (j, 0) (j, 1), -axes_apply]
    --> ⊢ ↑((∂[(axes 2 N) (j, 0)] (v (j, 0))) x) + -(Complex.I * (Complex.I * ↑((∂[(axes 2 N) (j, 1)] (v (j, 1))) x))) + (↑((v (j, 0)) x) + Complex.I * ↑((v (j, 1)) x)) * (↑((v (j, 0)) x) + -(Complex.I * ↑((v (j, 1)) x))) = ↑((∂[(axes 2 N) (j, 0)] (v (j, 0))) x) + ↑((v (j, 0)) x) ^ 2 + (↑((∂[(axes 2 N) (j, 1)] (v (j, 1))) x) + ↑((v (j, 1)) x) ^ 2)
    grind only [Complex.I_sq]
  refine kinetic ▸ fun T => ((IsCertified.riccati curl (i, 0) T.re).add
    (.riccati curl (i, 1) (-(-1 : ℝ) ^ t • T.im))).mono fun x => le_of_eq ?_
  --> T : Quantity N;  x : Config 2 N
  --> ⊢ (re T) x * (∂[(axes 2 N) (i, 0)] (bohm (⇑(axes 2 N)) v - 2 * W)) x + (-(-1) ^ t • im T) x * (∂[(axes 2 N) (i, 1)] (bohm (⇑(axes 2 N)) v - 2 * W)) x = ((T * (nabla (some i) t) (ofReal (bohm (⇑(axes 2 N)) v) - 2 * ofReal W)) x).re
  rcases t.even_or_odd with h | h <;> simp [nabla_some, h.neg_one_pow] <;> ring

/-! ## Crowding -/

variable {V χ : Obs (Point 2) ℝ} {e : Fin 2 → Point 2} {n : ℕ} {g I : ℝ}

/-- The form of a positive matrix is a sum of squares, for any symmetric product `B`. -/
theorem exists_squares_of_psd {M : Type*} [AddCommGroup M] [Module ℝ M] {A : ℕ → ℕ → ℝ}
    (hA : psd n A) {B : M →ₗ[ℝ] M →ₗ[ℝ] M} (symm : ∀ x y, B x y = B y x) (T : ℕ → M) :
    ∃ (m : ℕ) (F : Fin m → M),
      ∑ a ∈ range n, ∑ b ∈ range n, A a b • B (T a) (T b) = ∑ k, B (F k) (F k) := by
  obtain ⟨m, w, eq⟩ := (Matrix.posSemidef_iff_eq_sum_vecMulVec
    (M := .of fun a b : Fin n => A a b / 2 + A b a / 2)).1 <| .of_dotProduct_mulVec_nonneg
      (Matrix.ext fun _ _ => add_comm ..) fun x => by
        --> x : Fin n → ℝ  ⊢ 0 ≤ star x ⬝ᵥ (Matrix.of fun a b => A ↑a ↑b / 2 + A ↑b ↑a / 2).mulVec x
        refine (hA fun a => if h : a < n then x ⟨a, h⟩ else 0).trans_eq ?_
        --> ⊢ (∑ i ∈ range n, ∑ j ∈ range n, (if h : i < n then x ⟨i, h⟩ else 0) * A i j * if h : j < n then x ⟨j, h⟩ else 0) = …
        simp only [dotProduct, Matrix.mulVec, Matrix.of_apply, add_mul, mul_add, mul_sum,
          sum_add_distrib, sum_range, Fin.is_lt, dite_true, star_trivial]
        --> ⊢ ∑ x_1, ∑ x_2, x ⟨↑x_1, ⋯⟩ * A ↑x_1 ↑x_2 * x ⟨↑x_2, ⋯⟩ = ∑ x_1, ∑ i, x x_1 * (A ↑x_1 ↑i / 2 * x i) + ∑ x_1, ∑ i, x x_1 * (A ↑i ↑x_1 / 2 * x i)
        nth_rw 3 [sum_comm]
        --> ⊢ … = … + ∑ y, ∑ x_1, x x_1 * (A ↑y ↑x_1 / 2 * x y)
        simp only [← sum_add_distrib]
        --> ⊢ … = ∑ x_1, ∑ x_2, (x x_1 * (A ↑x_1 ↑x_2 / 2 * x x_2) + x x_2 * (A ↑x_1 ↑x_2 / 2 * x x_1))
        congr! 2
        --> x✝¹ : Fin n;  a✝¹ : x✝¹ ∈ univ;  x✝ : Fin n;  a✝ : x✝ ∈ univ
        --> ⊢ x ⟨↑x✝¹, ⋯⟩ * A ↑x✝¹ ↑x✝ * x ⟨↑x✝, ⋯⟩ = x x✝¹ * (A ↑x✝¹ ↑x✝ / 2 * x x✝) + x x✝ * (A ↑x✝¹ ↑x✝ / 2 * x x✝¹)
        ring
  --> m : ℕ;  w : Fin m → Fin n → ℝ
  --> eq : (Matrix.of fun a b => A ↑a ↑b / 2 + A ↑b ↑a / 2) = ∑ i, Matrix.vecMulVec (w i) (star (w i))
  simp only [← Matrix.ext_iff, Matrix.of_apply, Matrix.sum_apply, Matrix.vecMulVec_apply,
    star_trivial] at eq
  --> eq : ∀ (i j : Fin n), A ↑i ↑j / 2 + A ↑j ↑i / 2 = ∑ c, w c i * w c j
  refine ⟨m, fun k => ∑ a, w k a • T a, ?_⟩
  --> ⊢ … = ∑ k, (B ((fun k => ∑ a, w k a • T ↑a) k)) ((fun k => ∑ a, w k a • T ↑a) k)
  simp only [map_sum, map_smul, LinearMap.sum_apply, LinearMap.smul_apply, smul_sum, smul_smul,
    sum_comm (γ := Fin m) (α := Fin n), ← sum_smul, ← eq, add_smul, sum_add_distrib, sum_range]
  --> ⊢ ∑ i, ∑ i_1, A ↑i ↑i_1 • (B (T ↑i)) (T ↑i_1) = ∑ x, ∑ x_1, (A ↑x ↑x_1 / 2) • (B (T ↑x_1)) (T ↑x) + ∑ x, ∑ x_1, (A ↑x_1 ↑x / 2) • (B (T ↑x_1)) (T ↑x)
  nth_rw 3 [sum_comm]
  --> ⊢ … = … + ∑ y, ∑ x, (A ↑y ↑x / 2) • (B (T ↑y)) (T ↑x)
  simp only [← sum_add_distrib, symm, ← add_smul, add_halves]

variable (e n χ I) in
/-- The most that a jump of `i` can cost, through the charge `j`. That is lost attraction for the
background, and minus the saved repulsion for another electron. -/
noncomputable def jumpCost (j : Charge N) : Quantity N :=
  if j = none then (I / cellVolume e) • 1
  else if j = i then 0 else -bond (backgroundCharge e n) i j χ.ofReal

/-- Four times the share of the charge `j` in the excess energy of the state `X ψ` after the jump,
as a form. For `Y = X` it is `2 |∇ⱼ X|² + 4 cost |X|²`. -/
noncomputable def excitation (j : Charge N) (cost X Y : Quantity N) : Quantity N :=
  nabla j 0 X * star (nabla j 0 Y) + nabla j 1 X * star (nabla j 1 Y) + 4 * cost * (X * star Y)

/-- **The limit on crowding**, weighted by a sum of squares. This is `IsJumpGain.crowding`, with a
positive form of the features `T` in place of `F ^ 2`. So it is linear in the matrix `A`, which a
solver can optimise. -/
theorem isCertified_excitation (hg : 0 ≤ g) (even : ∀ r, V (-r) = V r) (jump : IsJumpGain V χ I)
    {m : ℕ} {A : ℕ → ℕ → ℝ} (hA : psd m A) (T : ℕ → Quantity N) (i : Fin N) :
    IsCertified (axes 2 N) (g • jellium (backgroundCharge e n) N V) v fun x =>
      ((∑ j, ∑ a ∈ range m, ∑ b ∈ range m,
        A a b • excitation j (g • jumpCost (some i) χ e n I j) (T a) (T b)) x).re := by
  -- The limit on crowding certifies the squares of a product `B` of real observables.
  let X := ∑ j ∈ {i}ᶜ, between i j χ - (I / cellVolume e) • 1
  obtain ⟨B, hB⟩ : ∃ B : Obs _ ℝ →ₗ[ℝ] Obs _ ℝ →ₗ[ℝ] Obs _ ℝ, ∀ f f',
      B f f' = ∑ a, ∂[axes 2 _ a] f * ∂[axes 2 _ a] f' - (2 : ℝ) • (f * f' * g • X) :=
    ⟨∑ a, (LinearMap.mul ℝ _).compl₁₂ (∂[axes 2 _ a]).toLinearMap (∂[axes 2 _ a]).toLinearMap -
      (2 : ℝ) • (LinearMap.mul ℝ _).compr₂ (.mulRight ℝ (g • X)), by simp⟩
  --> B : Obs (Config 2 N) ℝ →ₗ[ℝ] Obs (Config 2 N) ℝ →ₗ[ℝ] Obs (Config 2 N) ℝ
  --> hB : ∀ (f f' : Obs (Config 2 N) ℝ), (B f) f' = ∑ a, ∂[(axes 2 N) a] f * ∂[(axes 2 N) a] f' - 2 • (f * f' * g • X)
  have real (T : ℕ → Obs _ ℝ) : IsCertified (axes 2 N) (g • jellium (backgroundCharge e n) N V) v
      ⇑(∑ a ∈ range m, ∑ b ∈ range m, A a b • B (T a) (T b)) := by
    obtain ⟨_, F, eq⟩ :=
      exists_squares_of_psd hA (B := B) (by simp only [hB, mul_comm, implies_true]) T
    --> F : Fin w✝ → Obs (Config 2 N) ℝ
    --> eq : ∑ a ∈ range m, ∑ b ∈ range m, A a b • (B (T a)) (T b) = ∑ k, (B (F k)) (F k)
    refine eq ▸ (IsCertified.sum univ fun k => jump.crowding hg even v i (F k)).mono fun x => ?_
    --> x : Config 2 N
    --> ⊢ ∑ a, (∑ a_1, (∂[(axes 2 N) a_1] (F a)) x ^ 2 - 2 * ((F a) x ^ 2 * (g * (∑ j ∈ {i}ᶜ, χ (x i - x j) - I / cellVolume e)))) ≤ (∑ k, (B (F k)) (F k)) x
    simp [hB, X, sq, -Algebra.mul_smul_comm]
  have cost : ∑ j, jumpCost (some i) χ e n I j = -X.ofReal := by
    simp only [Fintype.sum_option, jumpCost, reduceCtorEq, ite_true, ite_false]
    --> ⊢ ((I / cellVolume e) • 1 + ∑ x, if some x = some i then 0 else -(bond (backgroundCharge e n) (some i) (some x)) (ofReal χ)) = -ofReal X
    ext x
    --> x : Config 2 N  ⊢ … x = (-ofReal X) x
    simp [X, sum_ite, filter_ne', compl_singleton, -sum_erase_eq_sub, sub_eq_add_neg]
  -- We apply it to the real and the imaginary parts of the features.
  refine (((real (re <| T ·)).add (real (im <| T ·))).const_mul zero_le_two).mono
    fun x => le_of_eq ?_
  --> x : Config 2 N
  --> ⊢ 2 * ((∑ a ∈ range m, ∑ b ∈ range m, A a b • (B (re (T a))) (re (T b))) x + (∑ a ∈ range m, ∑ b ∈ range m, A a b • (B (im (T a))) (im (T b))) x) = …
  simp only [sum_comm (s := univ) (t := range m), ← smul_sum, _root_.sum_apply (range m),
    Complex.re_sum, ← sum_add_distrib, mul_sum]
  --> ⊢ ∑ x_1 ∈ range m, ∑ i ∈ range m, 2 * ((A x_1 i • (B (re (T x_1))) (re (T i))) x + (A x_1 i • (B (im (T x_1))) (im (T i))) x) = ∑ x_1 ∈ range m, ∑ i_1 ∈ range m, ((A x_1 i_1 • ∑ x, excitation x (g • jumpCost (some i) χ e n I x) (T x_1) (T i_1)) x).re
  congr! 2 with a - b
  --> a b : ℕ;  a✝ : b ∈ range m
  --> ⊢ 2 * ((A a b • (B (re (T a))) (re (T b))) x + (A a b • (B (im (T a))) (im (T b))) x) = ((A a b • ∑ x, excitation x (g • jumpCost (some i) χ e n I x) (T a) (T b)) x).re
  simp only [hB, excitation, sum_add_distrib, ← sum_mul, ← mul_sum, ← smul_sum, cost]
  --> ⊢ 2 * ((A a b • (∑ a_1, ∂[(axes 2 N) a_1] (re (T a)) * ∂[(axes 2 N) a_1] (re (T b)) - 2 • (re (T a) * re (T b) * g • X))) x + (A a b • (∑ a_1, ∂[(axes 2 N) a_1] (im (T a)) * ∂[(axes 2 N) a_1] (im (T b)) - 2 • (im (T a) * im (T b) * g • X))) x) = ((A a b • (∑ x, (nabla x 0) (T a) * star ((nabla x 0) (T b)) + ∑ x, (nabla x 1) (T a) * star ((nabla x 1) (T b)) + 4 * g • -ofReal X * (T a * star (T b)))) x).re
  clear_value X
  simp [nabla_some, Fintype.sum_prod_type, -axes_apply, mul_add, add_mul, sum_add_distrib]
  ring

end Jellium.Calculus

end Calculus.Laws

section Calculus.Edge

/-! # The energy of a sample, and its edge

We write the energy as an average over labels. The background is one of the charges, and near the
edge of the sample its fields are not constant. But for an integrable kernel we may pretend that
they are, at the price of a little of some squares. -/

open Finset MeasureTheory
open scoped ComplexConjugate

namespace Jellium.Calculus

open Ground Obs

-- These take long to fail on observables.
attribute [-simp] RCLike.star_def BooleanRing.mul_add_mul

/-- A piece of jellium with the cell `e`, and any candidate for the drift of its ground state. -/
structure Sample (e : Fin 2 → Point 2) where
  /-- The number of cells along each edge. -/
  n : ℕ
  /-- Our formulas will label up to seven distinct electrons. -/
  large : 7 ≤ n
  /-- The paper's `v`. -/
  drift : Fin (n ^ 2) × Fin 2 → Obs (Config 2 (n ^ 2)) ℝ
  curl : IsCurlFree (axes 2 (n ^ 2)) drift

variable {e : Fin 2 → Point 2} {V : Obs (Point 2) ℝ} {m ε : ℝ} {K : Kernel} (s : Sample e)

/-- A kernel between two charges of a sample. -/
protected noncomputable abbrev Sample.bond (i j : Charge (s.n ^ 2)) :=
  bond (backgroundCharge e s.n) i j

theorem Sample.seven_le : 7 ≤ s.n ^ 2 := s.large.trans (Nat.le_self_pow two_ne_zero _)

/-- Twice the kinetic energy, in terms of the root `1`. -/
theorem kinetic_eq_average (x : Config 2 (s.n ^ 2)) : ∑ a, s.drift a x ^ 2 = (s.n ^ 2 : ℕ) *
    average fun ρ => ((velocity s.drift (ρ 1) 0 * velocity s.drift (ρ 1) 1) x).re := by
  rw [average_single (Nat.zero_lt_of_lt s.seven_le) fun i =>
    ((velocity s.drift i 0 * velocity s.drift i 1) x).re]
  --> ⊢ ∑ a, (s.drift a) x ^ 2 = ∑ i, ((velocity s.drift (some i) 0 * velocity s.drift (some i) 1) x).re
  simp [velocity, Fintype.sum_prod_type, ← sq]

/-- The potential energy, in terms of the roots `1` and `2`, and of the background `none`. -/
theorem jellium_eq_average (even : ∀ r, V (-r) = V r) (x : Config 2 (s.n ^ 2)) :
    letI U i j := (s.bond i j V.ofReal x).re
    jellium (backgroundCharge e s.n) _ V x =
      (s.n ^ 2).descFactorial 2 * average (fun ρ => U (ρ 1) (ρ 2)) / 2 -
        (s.n ^ 2 : ℕ) * average (fun ρ => U (ρ 1) none) + U none none / 2 := by
  have large := s.seven_le
  --> large : 7 ≤ s.n ^ 2
  rw [average_pair (by omega) fun i j => (s.bond i j V.ofReal x).re,
    average_single (by omega) fun i => (s.bond i none V.ofReal x).re]
  --> ⊢ … = (∑ i, (∑ j, (((s.bond (some i) (some j)) (ofReal V)) x).re - (((s.bond (some i) (some i)) (ofReal V)) x).re)) / 2 - ∑ i, (((s.bond (some i) none) (ofReal V)) x).re + …
  simp [re_bond_none_none, show V.ofReal.re = V from rfl, jellium_apply, jelliumEnergy,
    ambient_map, sum_sum_eq_pairEnergy even]
  --> ⊢ ∑ i, chargePotential (⇑V) (backgroundCharge e s.n) (x i) = ∑ x_1, ((ambient (backgroundCharge e s.n) x_1) V) x
  simp only [ambient_apply, chargePotential]

/-- `F` is nonnegative, apart from an error of the edge. -/
def BulkNonneg (F : ∀ s : Sample e, Config 2 (s.n ^ 2) → ℝ) : Prop :=
  ∃ error, IsEdgeError e error ∧ ∀ s x, 0 ≤ F s x + error s.n x

/-- In the bulk, the background's energy for an integrable kernel is that of an infinite one. -/
theorem bulkNonneg_background (he : 0 < cellVolume e) (int : Integrable K) (mass : ∫ r, K r = m)
    (c : ℝ) : BulkNonneg fun (s : Sample e) x =>
      c * ((s.bond none none K x).re - s.n ^ 2 * (m / cellVolume e)) := by
  refine ⟨_, (isEdgeError_mutualEnergy he int.re).const_mul (abs_nonneg c), fun s x => ?_⟩
  --> s : Sample e;  x : Config 2 (s.n ^ 2)
  --> ⊢ 0 ≤ (fun s x => …) s x + |c| * |mutualEnergy (fun x => RCLike.re (K x)) (backgroundCharge e s.n) (backgroundCharge e s.n) - ↑s.n ^ 2 * ((∫ (r : Point 2), RCLike.re (K r)) / cellVolume e)|
  dsimp only
  --> ⊢ 0 ≤ c * ((((s.bond none none) K) x).re - ↑s.n ^ 2 * (m / cellVolume e)) + |c| * |mutualEnergy (fun x => RCLike.re (K x)) (backgroundCharge e s.n) (backgroundCharge e s.n) - ↑s.n ^ 2 * ((∫ (r : Point 2), RCLike.re (K r)) / cellVolume e)|
  rw [re_bond_none_none, integral_re int, mass, ← abs_mul]
  --> ⊢ 0 ≤ c * (mutualEnergy (⇑(re K)) (backgroundCharge e s.n) (backgroundCharge e s.n) - ↑s.n ^ 2 * (m / cellVolume e)) + |c * (… - ↑s.n ^ 2 * (RCLike.re ↑m / cellVolume e))|
  exact add_abs_nonneg _

/-- Young's inequality with the exponents 2, 4 and 4. -/
theorem young_three (hε : 0 < ε) (c : ℝ) (x w z : ℂ) :
    0 ≤ ε * (x * conj x + w * w * conj (w * w)).re + c * (x * w * z).re +
      c ^ 4 / (32 * ε ^ 3) * (z.re ^ 4 + z.im ^ 4) := by
  refine le_of_le_of_eq (b := ε * (‖conj x + (c / (2 * ε)) • (w * z)‖ ^ 2 +
    (‖w‖ ^ 2 - c ^ 2 / (8 * ε ^ 2) * ‖z‖ ^ 2) ^ 2 +
    (c ^ 2 / (8 * ε ^ 2) * (z.re ^ 2 - z.im ^ 2)) ^ 2)) (by positivity) ?_
  --> ⊢ ε * (‖(starRingEnd ℂ) x + (c / (2 * ε)) • (w * z)‖ ^ 2 + (‖w‖ ^ 2 - c ^ 2 / (8 * ε ^ 2) * ‖z‖ ^ 2) ^ 2 + (c ^ 2 / (8 * ε ^ 2) * (z.re ^ 2 - z.im ^ 2)) ^ 2) = …
  simp [Complex.sq_norm, Complex.normSq_apply, -Complex.ofReal_div]
  field

/-- **We may replace the background's field by its value in the bulk**, even where it multiplies
`X Y`, if we can spare a little of `|X|² + |Y|⁴`. We need that because we know no bound on `X` and
`Y` that is uniform in the size of the sample. -/
theorem bulkNonneg_ambient (int : Integrable K) (mass : ∫ r, K r = m) (hε : 0 < ε) (c : ℝ)
    (X Y : ∀ s : Sample e, Labels (s.n ^ 2) → Quantity (s.n ^ 2)) :
    BulkNonneg fun s x => (s.n ^ 2 : ℕ) * average fun ρ =>
      ((ε • (X s ρ * star (X s ρ) + Y s ρ * Y s ρ * star (Y s ρ * Y s ρ)) +
        c • (X s ρ * Y s ρ * (s.bond (ρ 1) none K - (m / cellVolume e) • 1))) x).re := by
  refine ⟨_, ((isEdgeError_chargePotential (w := K.re) int.re).add (isEdgeError_chargePotential
    (w := K.im) int.im)).const_mul (c := c ^ 4 / (32 * ε ^ 3)) (by positivity), fun s x => ?_⟩
  -- By Young's inequality we lose at most the fourth power of the field's error `E`.
  --> s : Sample e;  x : Config 2 (s.n ^ 2)
  --> ⊢ 0 ≤ (fun s x => …) s x + c ^ 4 / (32 * ε ^ 3) * (∑ i, (chargePotential (⇑(re K)) (backgroundCharge e s.n) (x i) - (∫ (r : Point 2), (re K) r) / cellVolume e) ^ 4 + ∑ i, (chargePotential (⇑(im K)) (backgroundCharge e s.n) (x i) - (∫ (r : Point 2), (im K) r) / cellVolume e) ^ 4)
  let E (i) := (s.bond i none K - (m / cellVolume e) • 1 : Quantity _) x
  let loss (i) := c ^ 4 / (32 * ε ^ 3) * ((E i).re ^ 4 + (E i).im ^ 4)
  have young := mul_nonneg (s.n ^ 2).cast_nonneg <| expect_nonneg (s := univ) fun σ _ =>
    young_three hε c (X s (labels σ) x) (Y s (labels σ) x) (E (labels σ 1))
  --> young : 0 ≤ ↑(s.n ^ 2) * univ.expect fun i => ε * ((X s (labels i)) x * (starRingEnd ℂ) ((X s (labels i)) x) + (Y s (labels i)) x * (Y s (labels i)) x * (starRingEnd ℂ) ((Y s (labels i)) x * (Y s (labels i)) x)).re + c * ((X s (labels i)) x * (Y s (labels i)) x * E (labels i 1)).re + c ^ 4 / (32 * ε ^ 3) * ((E (labels i 1)).re ^ 4 + (E (labels i 1)).im ^ 4)
  rw [expect_add_distrib, mul_add] at young
  --> young : 0 ≤ (↑(s.n ^ 2) * univ.expect fun i => …) + ↑(s.n ^ 2) * univ.expect fun i => …
  refine young.trans_eq (congrArg₂ _ ?_ ((average_single (by linarith [s.seven_le]) loss).trans ?_))
  --> ⊢ (↑(s.n ^ 2) * univ.expect fun i => ε * ((X s (labels i)) x * (starRingEnd ℂ) ((X s (labels i)) x) + (Y s (labels i)) x * (Y s (labels i)) x * (starRingEnd ℂ) ((Y s (labels i)) x * (Y s (labels i)) x)).re + c * ((X s (labels i)) x * (Y s (labels i)) x * E (labels i 1)).re) = …
  · simp only [← Complex.re_ofReal_mul]
    --> ⊢ (↑(s.n ^ 2) * univ.expect fun i => (↑ε * …).re + (↑c * …).re) = …
    rfl
  --> ⊢ ∑ i, loss (some i) = …
  · rw [show ∫ r, K.re r = _ from integral_re int, show ∫ r, K.im r = _ from integral_im int, mass]
    --> ⊢ ∑ i, loss (some i) = c ^ 4 / (32 * ε ^ 3) * (∑ i, (… - RCLike.re ↑m / cellVolume e) ^ 4 + ∑ i, (… - RCLike.im ↑m / cellVolume e) ^ 4)
    simp only [chargePotential, ← ambient_apply]
    --> ⊢ ∑ i, loss (some i) = c ^ 4 / (32 * ε ^ 3) * (∑ x_1, (((ambient (backgroundCharge e s.n) x_1) (re K)) x - RCLike.re ↑m / cellVolume e) ^ 4 + ∑ x_1, (((ambient (backgroundCharge e s.n) x_1) (im K)) x - RCLike.im ↑m / cellVolume e) ^ 4)
    simp [loss, E, ambient_map, sum_add_distrib, ← mul_sum]

end Jellium.Calculus

end Calculus.Edge

section Calculus.Interaction

/-! # The softened interaction and the jumps

Both the interaction `V` and the potential of a jump are `c = 1 / √(1 + r ^ 2)` plus a kernel of
short range. Shifting the modes by one turns such a potential into its charge density, so all that
we need to know about them is that a few kernels are nonnegative. -/

open Filter MeasureTheory Real

namespace Jellium.Calculus

open Ground

variable {e : Fin 2 → Point 2} {V : Obs (Point 2) ℝ} {n : ℕ} {w : ℕ → ℝ}

/-- The potential `c`, corrected by the next `n` modes. -/
noncomputable def potential (n : ℕ) (w : ℕ → ℝ) : Obs (Point 2) ℝ := height + (radial 2 1 n w).re

@[simp] theorem ofReal_re_radial (seed low : ℕ) (r : Point 2) :
    (radial seed low n w r).re = radial seed low n w r :=
  Complex.conj_eq_iff_re.1 congr($(star_radial seed low n w) r)

theorem potential_neg (r : Point 2) : potential n w (-r) = potential n w r := by
  have := jet_radial_neg r 0 0 2 1 n w
  --> this : ((jet 0 0) (radial 2 1 n w)) (-r) = (-1) ^ (0 + 0) * ((jet 0 0) (radial 2 1 n w)) r
  simp_all [potential, height_apply]

theorem integral_coulombKernel_sub_height : ∫ r : Point 2, coulombKernel r - height r = 2 * π := by
  simpa [height_eq_inv_slant] using Crystal.integral_coulombKernel_sub_slant one_pos

theorem integrable_coulombKernel_sub_height :
    Integrable fun r : Point 2 => coulombKernel r - height r :=
  .of_integral_ne_zero (by simp [integral_coulombKernel_sub_height])

/-- How much of `1 / r` a potential lacks. Of its modes, only the first has an integral. -/
theorem integral_coulombKernel_sub_potential (pos : 0 < n) :
    Integrable (fun r => coulombKernel r - potential n w r) ∧
      ∫ r, coulombKernel r - potential n w r = 2 * π * (1 - w 0) := by
  obtain ⟨int, eq⟩ := integral_jet_radial 0 0 (low := 1) w le_rfl pos
  --> int : Integrable (⇑((jet 0 0) (radial 2 1 n w))) volume
  --> eq : ∫ (r : Point 2), ((jet 0 0) (radial 2 1 n w)) r = ↑(if 0 + 0 = 0 ∧ 1 = 1 then 2 * π * w 0 else 0)
  simp only [potential, add_apply, ← sub_sub]
  --> ⊢ Integrable (fun r => coulombKernel r - height r - (Obs.re (radial 2 1 n w)) r) volume ∧ ∫ (r : Point 2), coulombKernel r - height r - (Obs.re (radial 2 1 n w)) r = 2 * π * (1 - w 0)
  refine ⟨integrable_coulombKernel_sub_height.sub int.re,
    (integral_sub integrable_coulombKernel_sub_height int.re).trans ?_⟩
  --> ⊢ (∫ (a : Point 2), coulombKernel a - height a) - ∫ (a : Point 2), RCLike.re (((jet 0 0) (radial 2 1 n w)) a) = 2 * π * (1 - w 0)
  rw [integral_re int, eq, integral_coulombKernel_sub_height]
  --> ⊢ 2 * π - RCLike.re ↑(if 0 + 0 = 0 ∧ 1 = 1 then 2 * π * w 0 else 0) = 2 * π * (1 - w 0)
  simp [mul_sub]

/-- The density that has a given potential is a jump, if it is nonnegative. That potential is the
paper's `φ`, and `2 π (1 - w 0)` is the integral of `1 / r - φ`. -/
theorem isJumpGain_potential (soft : IsSoftening e V) (pos : 0 < n)
    (density : ∀ r, 0 ≤ height r ^ 3 + (radial 2 2 n w r).re) (le : ∀ r, potential n w r ≤ V r) :
    IsJumpGain V ⇑(V - potential n w) (2 * π * (1 - w 0)) := by
  -- The density `p` has the potential's modes, each shifted by one. It is a unit charge.
  let K := mode 2 1 + radial 2 2 n w
  let p : Obs (Point 2) ℝ := (2 * π)⁻¹ • (height ^ 3 + (radial 2 2 n w).re)
  have hp (r) : (p r : ℂ) = K r / (2 * π) := by simp [p, K, mode_two_apply]; /-> ⊢ (↑π)⁻¹ * 2⁻¹ * ↑(height r) ^ 3 + (↑π)⁻¹ * 2⁻¹ * (radial 2 2 n w) r = (↑(height r) ^ 3 + (radial 2 2 n w) r) / (2 * ↑π) -/ ring
  have nonneg (r) : 0 ≤ p r := mul_nonneg (by positivity) (density r)
  have mass : ∫ r, p r = 1 := Complex.ofReal_injective <| by
    --> ⊢ ↑(∫ (r : Point 2), p r) = ↑1
    obtain ⟨int, eq⟩ := integral_jet_radial 0 0 (low := 2) w (by simp) pos
    --> int : Integrable (⇑((jet 0 0) (radial 2 2 n w))) volume
    --> eq : ∫ (r : Point 2), ((jet 0 0) (radial 2 2 n w)) r = ↑(if 0 + 0 = 0 ∧ 2 = 1 then 2 * π * w 0 else 0)
    have := integral_add (integrable_jet_mode 0 0 1 le_rfl) int
    --> this : ∫ (a : Point 2), ((jet 0 0) (mode 2 1)) a + ((jet 0 0) (radial 2 2 n w)) a = (∫ (a : Point 2), ((jet 0 0) (mode 2 1)) a) + ∫ (a : Point 2), ((jet 0 0) (radial 2 2 n w)) a
    rw [eq, integral_jet_mode 0 0 1 le_rfl] at this
    --> this : … = ↑(if 0 + 0 = 0 ∧ 1 = 1 then 2 * π else 0) + ↑(if 0 + 0 = 0 ∧ 2 = 1 then 2 * π * w 0 else 0)
    simp_all [← integral_complex_ofReal, integral_div, K]
  have int : Integrable p := .of_integral_ne_zero (by simp [mass])
  have finite (r) : Integrable fun y => p y * coulombKernel (r + y) := by
    obtain ⟨_, -, first⟩ := p.bounded
    --> w✝ : ℝ;  first : ∀ (x : Point 2), ‖p x‖ ≤ w✝
    obtain ⟨_, -, second⟩ := (height (F := Point 2)).bounded
    --> first : ∀ (x : Point 2), ‖p x‖ ≤ w✝¹;  second : ∀ (x : Point 2), ‖height x‖ ≤ w✝
    exact (((integrable_coulombKernel_sub_height.comp_add_left r).bdd_mul int.1
      (.of_forall first)).add (int.mul_bdd (by fun_prop) (.of_forall (second <| r + ·)))).congr
        (.of_forall fun _ => by simp [mul_sub])
  -- That shift multiplies the spectrum by `k`, which Coulomb's law undoes.
  have waves (a) := (hasWaves_mode 0 0 a).add
    (.sum (n := n) w fun i _ => hasWaves_mode 0 0 (a + 1 + i))
  --> waves : ∀ (a : ℕ), HasWaves (⇑((jet 0 0) (mode 2 a)) + ⇑(∑ i ∈ Finset.range n, ↑(w i) • (jet 0 0) (mode 2 (a + 1 + i)))) (modeWave 0 0 a + fun k => ∑ i ∈ Finset.range n, ↑(w i) * modeWave 0 0 (a + 1 + i) k)
  have field (r) : ∫ y, p y * coulombKernel (r + y) = potential n w r := by
    have eq (y) : K (y + -r) / (2 * π * ‖y‖) = (p (y + -r) * coulombKernel (r + (y + -r)) : ℝ) := by
      simp [hp, coulombKernel]
      --> ⊢ K (y + -r) / (2 * ↑π * ↑‖y‖) = K (y + -r) / (2 * ↑π) * (↑‖y‖)⁻¹
      ring
    rw [← potential_neg, ← integral_add_right_eq_self _ (-r), ← Complex.ofReal_inj,
      ← integral_complex_ofReal, ← funext eq, (waves 0).potential]
    --> ⊢ (⇑((jet 0 0) (mode 2 0)) + ⇑(∑ i ∈ Finset.range n, ↑(w i) • (jet 0 0) (mode 2 (0 + 1 + i)))) (-r) = ↑((potential n w) (-r))
    · simp [potential, mode_two_apply]
      --> ⊢ ∑ i ∈ Finset.range n, ↑(w i) * (mode 2 (1 + i)) (-r) = (radial 2 1 n w) (-r)
      simp [radial]
    --> ⊢ HasWaves ⇑K fun k => ↑‖k‖ * (modeWave 0 0 0 + fun k => ∑ i ∈ Finset.range n, ↑(w i) * modeWave 0 0 (0 + 1 + i) k) k
    · convert waves 1 using 2
      --> ⊢ ⇑K = ⇑((jet 0 0) (mode 2 1)) + ⇑(∑ i ∈ Finset.range n, ↑(w i) • (jet 0 0) (mode 2 (1 + 1 + i)))
      · rfl
      --> ⊢ ↑‖x✝‖ * … x✝ = (modeWave 0 0 1 + fun k => ∑ i ∈ Finset.range n, ↑(w i) * modeWave 0 0 (1 + 1 + i) k) x✝
      · simp [modeWave, mul_add, Finset.mul_sum, pow_add, sq, mul_assoc, mul_left_comm]
    --> ⊢ Integrable (fun y => K (y + -r) / (2 * ↑π * ↑‖y‖)) volume
    · exact funext eq ▸ ((finite r).comp_add_right (-r)).ofReal
  let μ := volume.withDensity fun r => (p r).toNNReal
  have measurable : Measurable fun r => (p r).toNNReal := by fun_prop
  have mean (f : Point 2 → ℝ) : ∫ r, f r ∂μ = ∫ r, p r * f r := by
    simp [μ, integral_withDensity_eq_integral_smul measurable, NNReal.smul_def, nonneg]
  have : IsProbabilityMeasure μ := isProbabilityMeasure_iff_real.2 (by simpa [mass] using mean 1)
  obtain ⟨int, cost⟩ := integral_coulombKernel_sub_potential (w := w) pos
  --> int : Integrable (fun r => coulombKernel r - (potential n w) r) volume
  --> cost : ∫ (r : Point 2), coulombKernel r - (potential n w) r = 2 * π * (1 - w 0)
  exact cost ▸ soft.isJumpGain (p := μ) (fun r => V.integrable_comp _)
    (fun r => (integrable_withDensity_iff_integrable_coe_smul measurable).2
      (by simpa [nonneg] using finite r)) (fun r => (mean _).trans (field r)) le int

/-! ## Softness -/

/-- `V` lies between `c` and `1 / r`. -/
def IsSoft (V : Obs (Point 2) ℝ) : Prop := ∀ r, height r ≤ V r ∧ ‖r‖ * V r ≤ 1

/-- A test for softness that involves only polynomials in `c` and `V`. -/
theorem isSoft_of_nonneg (low : ∀ r, height r ≤ V r)
    (high : ∀ r, (1 - height r * height r) * (V r * V r) ≤ height r * height r) : IsSoft V :=
  fun r => ⟨low r, le_of_sq_le_sq (le_of_mul_le_mul_left
    (by linear_combination high r + V r ^ 2 * height_sq r) (pow_pos (height_pos r) 2)) zero_le_one⟩

theorem IsSoft.isSoftening (h : IsSoft V) (he : 0 < cellVolume e) : IsSoftening e V :=
  .of_raisedKernel_le he (map_continuous _) one_pos
    (fun r => by simpa [raisedKernel, height_apply, add_comm] using (h r).1)
    fun r hr => (le_div_iff₀' (norm_pos_iff.2 hr)).2 (h r).2

end Jellium.Calculus

end Calculus.Interaction

/-! # Part 7. Matrices that are positive everywhere

This part has no physics. A certificate's matrices depend on continuous variables, and we write them
as polynomials, exactly or nearly. A polynomial is an average of finitely many control points, so
the checker need only test those.
-/

section Calculus.Taylor

/-! # Matrices that are nearly polynomials

Taylor's theorem bounds the error in each entry, and the diagonal pays for those errors. -/

open Finset Numerics Real
open scoped Nat

namespace Jellium.Calculus

/-- Errors in a matrix cost no more than the sums of their rows. -/
theorem psd_of_near {n : ℕ} {A B E : ℕ → ℕ → ℝ} (near : ∀ a b, |A a b - B a b| ≤ E a b)
    (h : psd n fun a b => B a b - if a = b then (∑ c ∈ range n, (E a c + E c a)) / 2 else 0) :
    psd n A := fun x => by
  have each (a b) : x a * B a b * x b - x a * (E a b / 2) * x a - x b * (E a b / 2) * x b ≤
      x a * A a b * x b := by
    linear_combination (x a + x b) ^ 2 / 4 * (abs_le.1 (near a b)).1 +
      (x a - x b) ^ 2 / 4 * (abs_le.1 (near a b)).2
  refine (h x).trans (le_trans ?_ (sum_le_sum fun a _ => sum_le_sum fun b _ => each a b))
  --> ⊢ ∑ i ∈ range n, ∑ j ∈ range n, x i * (fun a b => B a b - if a = b then (∑ c ∈ range n, (E a c + E c a)) / 2 else 0) i j * x j ≤ ∑ i ∈ range n, ∑ i_1 ∈ range n, (x i * B i i_1 * x i_1 - x i * (E i i_1 / 2) * x i - x i_1 * (E i i_1 / 2) * x i_1)
  simp +contextual only [mul_sub, sub_mul, sum_sub_distrib, mul_ite, ite_mul, mul_zero, zero_mul,
    sum_ite_eq, ite_true, sub_sub]
  --> ⊢ ∑ x_1 ∈ range n, ∑ x_2 ∈ range n, x x_1 * B x_1 x_2 * x x_2 - ∑ x_1 ∈ range n, x x_1 * ((∑ x ∈ range n, (E x_1 x + E x x_1)) / 2) * x x_1 ≤ ∑ x_1 ∈ range n, ∑ x_2 ∈ range n, x x_1 * B x_1 x_2 * x x_2 - ∑ x_1 ∈ range n, ∑ x_2 ∈ range n, (x x_1 * (E x_1 x_2 / 2) * x x_1 + x x_2 * (E x_1 x_2 / 2) * x x_2)
  simp only [sum_div, add_div, mul_add, add_mul, mul_sum, sum_mul, sum_add_distrib]
  --> ⊢ … - (∑ x_1 ∈ range n, ∑ i ∈ range n, x x_1 * (E x_1 i / 2) * x x_1 + ∑ x_1 ∈ range n, ∑ i ∈ range n, x x_1 * (E i x_1 / 2) * x x_1) ≤ … - (∑ x_1 ∈ range n, ∑ x_2 ∈ range n, x x_1 * (E x_1 x_2 / 2) * x x_1 + ∑ x_1 ∈ range n, ∑ x_2 ∈ range n, x x_2 * (E x_1 x_2 / 2) * x x_2)
  rw [sum_comm (f := fun a b => x b * (E a b / 2) * x b)]

/-- The remainder of the exponential series. -/
noncomputable def expRest (d : ℕ) (x : ℝ) : ℝ := exp x - ∑ k ∈ range (d + 1), x ^ k / k !

variable {d : ℕ} {τ : ℝ}

/-- Taylor's theorem for a complex exponential. The next two theorems are special cases. -/
theorem abs_re_exp_sub_le (c : ℂ) {z : ℂ} {h : ℝ} (hz : ‖z‖ = h) (hτ : |τ| ≤ 1) :
    |(c * .exp (z * τ)).re - ∑ k ∈ range (d + 1), (c * z ^ k).re / k ! * τ ^ k| ≤
      expRest d h * ‖c‖ := by
  have series := Complex.hasSum_re ((NormedSpace.expSeries_div_hasSum_exp (z * τ)).mul_left c)
  --> series : HasSum (fun x => (c * ((z * ↑τ) ^ x / ↑x !)).re) (c * NormedSpace.exp (z * ↑τ)).re
  have bound := (hasSum_nat_add_iff' (d + 1)).2 (NormedSpace.expSeries_div_hasSum_exp h)
  --> bound : HasSum (fun n => h ^ (n + (d + 1)) / ↑(n + (d + 1))!) (NormedSpace.exp h - ∑ i ∈ range (d + 1), h ^ i / ↑i !)
  simp only [← Complex.exp_eq_exp_ℂ, ← exp_eq_exp_ℝ, mul_pow, ← mul_div_assoc, ← mul_assoc,
    Complex.div_natCast_re, ← Complex.ofReal_pow, Complex.re_mul_ofReal, div_mul_eq_mul_div] at *
  --> series : HasSum (fun x => (c * z ^ x).re * τ ^ x / ↑x !) (c * Complex.exp (z * ↑τ)).re
  --> bound : HasSum (fun n => h ^ (n + (d + 1)) / ↑(n + (d + 1))!) (rexp h - ∑ i ∈ range (d + 1), h ^ i / ↑i !)
  --> ⊢ |(c * Complex.exp (z * ↑τ)).re - ∑ x ∈ range (d + 1), (c * z ^ x).re * τ ^ x / ↑x !| ≤ expRest d h * ‖c‖
  refine ((hasSum_nat_add_iff' (d + 1)).2 series).norm_le_of_bounded (bound.mul_right _) fun k => ?_
  --> k : ℕ
  --> ⊢ ‖(c * z ^ (k + (d + 1))).re * τ ^ (k + (d + 1)) / ↑(k + (d + 1))!‖ ≤ h ^ (k + (d + 1)) / ↑(k + (d + 1))! * ‖c‖
  grw [norm_eq_abs, abs_div, abs_mul, abs_pow, hτ, Complex.abs_re_le_norm]
  --> ⊢ ‖c * z ^ (k + (d + 1))‖ * 1 ^ (k + (d + 1)) / |↑(k + (d + 1))!| ≤ h ^ (k + (d + 1)) / ↑(k + (d + 1))! * ‖c‖
  simp [hz, mul_comm, mul_div_assoc]

theorem abs_exp_sub_taylor_le (x : ℝ) {h : ℝ} (hh : 0 ≤ h) (hτ : |τ| ≤ 1) :
    |exp (x - h * τ) - ∑ k ∈ range (d + 1), (-h) ^ k / k ! * exp x * τ ^ k| ≤
      expRest d h * exp x := by
  have := abs_re_exp_sub_le (d := d) (exp x) (z := (-h : ℝ)) (h := h) (by simpa) hτ
  --> this : |(↑(rexp x) * Complex.exp (↑(-h) * ↑τ)).re - ∑ k ∈ range (d + 1), (↑(rexp x) * ↑(-h) ^ k).re / ↑k ! * τ ^ k| ≤ expRest d h * ‖↑(rexp x)‖
  norm_cast at this
  --> this : |rexp x * rexp (-h * τ) - ∑ x_1 ∈ range (d + 1), rexp x * (-h) ^ x_1 / ↑x_1 ! * τ ^ x_1| ≤ expRest d h * ‖rexp x‖
  simpa [sub_eq_add_neg, exp_add, mul_comm (exp x), mul_div_right_comm] using this

theorem abs_cos_sub_taylor_le (x : ℝ) {h : ℝ} (hh : 0 ≤ h) (hτ : |τ| ≤ 1) :
    |cos (x + h * τ) - ∑ k ∈ range (d + 1), h ^ k / k ! * cos (x + k * (π / 2)) * τ ^ k| ≤
      expRest d h := by
  convert abs_re_exp_sub_le (d := d) (.exp (x * .I)) (z := h * .exp (π / 2 * .I)) (h := h)
    (by simpa) hτ using 1
  --> ⊢ … = |(Complex.exp (↑x * Complex.I) * Complex.exp (↑h * Complex.exp (↑π / 2 * Complex.I) * ↑τ)).re - ∑ k ∈ range (d + 1), (Complex.exp (↑x * Complex.I) * (↑h * Complex.exp (↑π / 2 * Complex.I)) ^ k).re / ↑k ! * τ ^ k|
  · congr! 4 with k
    --> ⊢ cos (x + h * τ) = (Complex.exp (↑x * Complex.I) * Complex.exp (↑h * Complex.exp (↑π / 2 * Complex.I) * ↑τ)).re
    · simp [← Complex.exp_add, Complex.exp_re]
    --> k : ℕ;  a✝ : k ∈ range (d + 1)
    --> ⊢ h ^ k / ↑k ! * cos (x + ↑k * (π / 2)) = (Complex.exp (↑x * Complex.I) * (↑h * Complex.exp (↑π / 2 * Complex.I)) ^ k).re / ↑k !
    · rw [mul_pow, mul_left_comm (Complex.exp _), ← Complex.exp_nat_mul, ← Complex.exp_add,
        ← Complex.ofReal_pow, Complex.re_ofReal_mul]
      --> ⊢ … = h ^ k * (Complex.exp (↑x * Complex.I + ↑k * (↑π / 2 * Complex.I))).re / ↑k !
      simp [Complex.exp_re, mul_div_right_comm]
  --> ⊢ expRest d h = expRest d h * ‖Complex.exp (↑x * Complex.I)‖
  · simp

end Jellium.Calculus

end Calculus.Taylor

section Calculus.Korovkin

/-! # Control points

On an interval, any polynomial is exactly an average of finitely many *control points*: we sharpen
it by undoing a convolution with a nonnegative kernel, and sample the result. Korovkin's kernel has
the least variance, so `m` control points differ from the function by `O(1 / m ^ 2)`, where Bézier's
differ by `O(1 / m)`. -/

open Finset Real

namespace Jellium.Calculus

noncomputable section

/-- The angle whose cosine is Chebyshev's node `i` of `n`. -/
def nodeAngle (n i : ℕ) : ℝ := (2 * i + 1) * π / (2 * n)

variable {n m k : ℕ}

/-- Chebyshev's `n` nodes integrate all frequencies below `4 * n` exactly, except for `2 * n`. -/
theorem sum_cos_nodeAngle_eq {k : ℤ} (h : k.natAbs < 4 * n) :
    ∑ i ∈ range n, cos (k * nodeAngle n i) =
      (if k = 0 then (n : ℝ) else 0) - if k.natAbs = 2 * n then (n : ℝ) else 0 := by
  have ne : n ≠ 0 := by omega
  by_cases dvd : (2 * n : ℤ) ∣ k
  --> dvd : 2 * ↑n ∣ k
  · have turn (i) : cos (2 * n * nodeAngle n i) = -1 := by
      rw [← cos_nat_mul_two_pi_add_pi i, nodeAngle]
      --> ⊢ cos (2 * ↑n * ((2 * ↑i + 1) * π / (2 * ↑n))) = cos (↑i * (2 * π) + π)
      exact congrArg cos (by field)
    obtain ⟨l, rfl⟩ := dvd
    --> l : ℤ;  h : (2 * ↑n * l).natAbs < 4 * n
    --> ⊢ ∑ i ∈ range n, cos (↑(2 * ↑n * l) * nodeAngle n i) = (if 2 * ↑n * l = 0 then ↑n else 0) - if (2 * ↑n * l).natAbs = 2 * n then ↑n else 0
    have : l.natAbs < 2 := by simp [Int.natAbs_mul] at h; /-> h : 2 * n * l.natAbs < 4 * n -/ nlinarith
    obtain rfl | rfl | rfl : l = 0 ∨ l = 1 ∨ l = -1 := by omega
    --> ⊢ ∑ i ∈ range n, cos (↑(2 * ↑n * 0) * nodeAngle n i) = (if 2 * ↑n * 0 = 0 then ↑n else 0) - if (2 * ↑n * 0).natAbs = 2 * n then ↑n else 0
    all_goals simp [ne, turn, Int.natAbs_mul]
  --> dvd : ¬2 * ↑n ∣ k
  rw [ite_eq_right fun zero => by simp [zero] at dvd,
    ite_eq_right fun eq => dvd (Int.dvd_natAbs.1 (by simp [eq]))]
  --> ⊢ ∑ i ∈ range n, cos (↑k * nodeAngle n i) = 0 - 0
  simpa [Polynomial.Chebyshev.sumZeroes, nodeAngle, mul_div_right_comm, ne] using
    Polynomial.Chebyshev.sumZeroes_T_of_not_dvd dvd

theorem sum_cos_nodeAngle {k : ℤ} (h : k.natAbs < 2 * n) :
    ∑ i ∈ range n, cos (k * nodeAngle n i) = if k = 0 then (n : ℝ) else 0 := by
  rw [sum_cos_nodeAngle_eq (by omega), ite_eq_right h.ne, sub_zero]

/-- The cosines are orthogonal on the nodes, but the frequency `2 * n - l` is an alias of `l`. -/
theorem sum_cos_mul_cos {k : ℤ} {l : ℕ} (hk : k.natAbs < 2 * n) (hl : l < 2 * n) :
    letI same (l : ℕ) := ((if k = l then (n : ℝ) else 0) + if k = -l then (n : ℝ) else 0) / 2
    ∑ i ∈ range n, cos (k * nodeAngle n i) * cos (l * nodeAngle n i) =
      same l - same (2 * n - l) := by
  convert congr(($(sum_cos_nodeAngle_eq (n := n) (k := k - l) (by omega)) +
    $(sum_cos_nodeAngle_eq (n := n) (k := k + l) (by omega))) / 2) using 1
  --> ⊢ … = (∑ i ∈ range n, cos (↑(k - ↑l) * nodeAngle n i) + ∑ i ∈ range n, cos (↑(k + ↑l) * nodeAngle n i)) / 2
  · simp [sub_mul, add_mul, cos_add, cos_sub, sum_add_distrib]
  --> ⊢ … = (((if k - ↑l = 0 then ↑n else 0) - if (k - ↑l).natAbs = 2 * n then ↑n else 0) + ((if k + ↑l = 0 then ↑n else 0) - if (k + ↑l).natAbs = 2 * n then ↑n else 0)) / 2
  · simp only [show (k - l).natAbs = 2 * n ↔ k = -(2 * n - l : ℕ) by omega, sub_eq_zero,
      show (k + l).natAbs = 2 * n ↔ k = (2 * n - l : ℕ) by omega, add_eq_zero_iff_eq_neg]
    --> ⊢ … - ((if k = ↑(2 * n - l) then ↑n else 0) + if k = -↑(2 * n - l) then ↑n else 0) / 2 = (((if k = ↑l then ↑n else 0) - if k = -↑(2 * n - l) then ↑n else 0) + ((if k = -↑l then ↑n else 0) - if k = ↑(2 * n - l) then ↑n else 0)) / 2
    ring

/-- Korovkin's kernel is the square of a sum of `n` waves. This is its Fourier coefficient. -/
def korovkin (n k : ℕ) : ℝ :=
  ∑ i ∈ range (n - k), sin ((i + 1) * π / (n + 1)) * sin ((i + k + 1) * π / (n + 1))

theorem korovkin_pos (h : k < n) : 0 < korovkin n k := by
  have pos (i : ℕ) (hi : i < n) : 0 < sin ((i + 1) * π / (n + 1)) :=
    sin_pos_of_pos_of_lt_pi (by positivity) (by rw [div_lt_iff₀' (by positivity)]; /-> i : ℕ;  hi : i < n  ⊢ (↑i + 1) * π < (↑n + 1) * π -/ gcongr)
  exact sum_pos (fun i hi => mul_pos (pos i (by grind)) (mod_cast pos (i + k) (by grind)))
    ⟨0, by simpa⟩

/-- Convolution with the kernel is a finite sum, but for an alias of each high frequency. -/
theorem exists_korovkin_weights (le : n ≤ 2 * m) (α : ℝ) : ∃ w : ℕ → ℝ, (∀ j, 0 ≤ w j) ∧
    ∀ k < n, letI wave (k : ℕ) := m * cos (k * α) * korovkin n k
      ∑ j ∈ range m, w j * cos (k * nodeAngle m j) = wave k - wave (2 * m - k) := by
  let b (i : ℕ) := sin ((i + 1) * π / (n + 1))
  let term (p q : ℕ) := b p * b q * cos ((p - q : ℤ) * α)
  refine ⟨fun j => ∑ p ∈ range n, ∑ q ∈ range n, term p q * cos ((p - q : ℤ) * nodeAngle m j),
    fun j => ?_, fun k hk => ?_⟩
  -- Each weight is a sum of four squares.
  --> j : ℕ  ⊢ 0 ≤ (fun j => ∑ p ∈ range n, ∑ q ∈ range n, term p q * cos (↑(↑p - ↑q) * nodeAngle m j)) j
  · have square (F G : ℝ → ℝ) :=
      mul_self_nonneg (∑ p ∈ range n, b p * F (p * α) * G (p * nodeAngle m j))
    --> square : ∀ (F G : ℝ → ℝ), 0 ≤ (∑ p ∈ range n, b p * F (↑p * α) * G (↑p * nodeAngle m j)) * ∑ p ∈ range n, b p * F (↑p * α) * G (↑p * nodeAngle m j)
    refine (add_nonneg (add_nonneg (square cos cos) (square cos sin))
      (add_nonneg (square sin cos) (square sin sin))).trans_eq ?_
    simp only [sum_mul_sum, ← sum_add_distrib, term, Int.cast_sub, Int.cast_natCast, sub_mul,
      cos_sub]
    congr! 2
    --> a✝¹ : x✝¹ ∈ range n;  a✝ : x✝ ∈ range n  ⊢ (long)
    ring
  -- By orthogonality, only the terms with `p - q = ± k` and their aliases survive the sum.
  --> k : ℕ;  hk : k < n
  --> ⊢ ∑ j ∈ range m, (fun j => ∑ p ∈ range n, ∑ q ∈ range n, term p q * cos (↑(↑p - ↑q) * nodeAngle m j)) j * cos (↑k * nodeAngle m j) = …
  have wave (k : ℕ) : ∑ p ∈ range n, ∑ q ∈ range n, term p q *
      (((if (p - q : ℤ) = k then (m : ℝ) else 0) + if (p - q : ℤ) = -k then (m : ℝ) else 0) / 2) =
        m * cos (k * α) * korovkin n k := by
    let half (p q : ℕ) := if q = p + k then m * cos (k * α) * (b p * b q) / 2 else 0
    trans ∑ p ∈ range n, ∑ q ∈ range n, (half p q + half q p)
    --> ⊢ … = ∑ p ∈ range n, ∑ q ∈ range n, (half p q + half q p)
    · congr! 2 with p hp q hq
      --> p : ℕ;  hp : p ∈ range n;  q : ℕ;  hq : q ∈ range n
      --> ⊢ term p q * (((if ↑p - ↑q = ↑k then ↑m else 0) + if ↑p - ↑q = -↑k then ↑m else 0) / 2) = half p q + half q p
      rw [add_div, mul_add, add_comm]
      --> ⊢ term p q * ((if ↑p - ↑q = -↑k then ↑m else 0) / 2) + term p q * ((if ↑p - ↑q = ↑k then ↑m else 0) / 2) = half p q + half q p
      congr 1 <;> simp only [half, term] <;> split_ifs with _ eq <;>
        first | omega | (subst eq; simp; ring) | simp
    --> ⊢ ∑ p ∈ range n, ∑ q ∈ range n, (half p q + half q p) = ↑m * cos (↑k * α) * korovkin n k
    simp only [sum_add_distrib, sum_comm (f := fun p q => half q p)]
    --> ⊢ ∑ x ∈ range n, ∑ x_1 ∈ range n, half x x_1 + ∑ x ∈ range n, ∑ x_1 ∈ range n, half x x_1 = ↑m * cos (↑k * α) * korovkin n k
    simp only [half, sum_ite_eq']
    --> ⊢ ((∑ x ∈ range n, if x + k ∈ range n then ↑m * cos (↑k * α) * (b x * b (x + k)) / 2 else 0) + ∑ x ∈ range n, if x + k ∈ range n then ↑m * cos (↑k * α) * (b x * b (x + k)) / 2 else 0) = ↑m * cos (↑k * α) * korovkin n k
    rw [← sum_filter, show {p ∈ range n | p + k ∈ range n} = range (n - k) by grind, ← sum_div,
      add_halves, ← mul_sum]
    --> ⊢ ↑m * cos (↑k * α) * ∑ i ∈ range (n - k), b i * b (i + k) = ↑m * cos (↑k * α) * korovkin n k
    simp [korovkin, b]
  simp only [← wave, sum_mul, sum_comm (s := range m) (t := range n), ← sum_sub_distrib]
  --> ⊢ ∑ x ∈ range n, ∑ y ∈ range n, ∑ x_1 ∈ range m, term x y * cos (↑(↑x - ↑y) * nodeAngle m x_1) * cos (↑k * nodeAngle m x_1) = ∑ x ∈ range n, ∑ x_1 ∈ range n, (term x x_1 * (((if ↑x - ↑x_1 = ↑k then ↑m else 0) + if ↑x - ↑x_1 = -↑k then ↑m else 0) / 2) - term x x_1 * (((if ↑x - ↑x_1 = ↑(2 * m - k) then ↑m else 0) + if ↑x - ↑x_1 = -↑(2 * m - k) then ↑m else 0) / 2))
  congr! 2 with p hp q hq
  --> p : ℕ;  hp : p ∈ range n;  q : ℕ;  hq : q ∈ range n
  --> ⊢ ∑ x ∈ range m, term p q * cos (↑(↑p - ↑q) * nodeAngle m x) * cos (↑k * nodeAngle m x) = term p q * (((if ↑p - ↑q = ↑k then ↑m else 0) + if ↑p - ↑q = -↑k then ↑m else 0) / 2) - term p q * (((if ↑p - ↑q = ↑(2 * m - k) then ↑m else 0) + if ↑p - ↑q = -↑(2 * m - k) then ↑m else 0) / 2)
  simp only [mul_assoc, ← mul_sum]
  --> ⊢ term p q * ∑ i ∈ range m, cos (↑(↑p - ↑q) * nodeAngle m i) * cos (↑k * nodeAngle m i) = …
  rw [sum_cos_mul_cos (by grind) (by omega), mul_sub]

/-- The weight of coefficient `k` of `n` in the control point `j` of `m`. -/
def controlWeight (n m j k : ℕ) : ℝ :=
  korovkin (2 * m + 1 - n) 0 / korovkin (2 * m + 1 - n) k * cos (k * nodeAngle m j)

/-- What those control points make of `cos (k * α)`. The second term vanishes if `k < n`. -/
def aliased (n m : ℕ) (α : ℝ) (k : ℕ) : ℝ := cos (k * α) -
  korovkin (2 * m + 1 - n) (2 * m - k) / korovkin (2 * m + 1 - n) k * cos ((2 * m - k : ℕ) * α)

theorem korovkin_eq_zero (h : n ≤ k) : korovkin n k = 0 := by simp [korovkin, h]

variable {K : Set (ℕ → ℝ)}

/-- **With its aliases, a sequence of polynomials is in the convex hull of its control points.** -/
theorem sum_aliased_mem {ι : Type*} (convex : Convex ℝ K) (hn : 0 < n) (hm : n ≤ 2 * m)
    {s : ℕ → Finset ι} {k : ℕ → ι → ℕ} {c : ℕ → ι → ℝ} (low : ∀ e, ∀ i ∈ s e, n + k e i ≤ 2 * m)
    (α : ℝ) (h : ∀ j < m, (fun e => ∑ i ∈ s e, c e i * controlWeight n m j (k e i)) ∈ K) :
    (fun e => ∑ i ∈ s e, c e i * aliased n m α (k e i)) ∈ K := by
  obtain ⟨w, nonneg, eq⟩ := exists_korovkin_weights (n := 2 * m + 1 - n) (m := m) (by omega) α
  --> w : ℕ → ℝ;  nonneg : ∀ (j : ℕ), 0 ≤ w j
  --> eq : ∀ k < 2 * m + 1 - n, ∑ j ∈ range m, w j * cos (↑k * nodeAngle m j) = (fun k => ↑m * cos (↑k * α) * korovkin (2 * m + 1 - n) k) k - (fun k => ↑m * cos (↑k * α) * korovkin (2 * m + 1 - n) k) (2 * m - k)
  have pos {k} (hk : n + k ≤ 2 * m) : 0 < korovkin (2 * m + 1 - n) k := korovkin_pos (by omega)
  have total : ∑ j ∈ range m, w j = m * korovkin (2 * m + 1 - n) 0 := by
    simpa (disch := omega) [korovkin_eq_zero] using eq 0 (by omega)
  have := @pos 0 hm
  --> this : 0 < korovkin (2 * m + 1 - n) 0
  have : 0 < m := by omega
  convert convex.centerMass_mem (t := range m) (fun j _ => nonneg j) (by rw [total]; /-> ⊢ 0 < ↑m * korovkin (2 * m + 1 - n) 0 -/ positivity)
    fun j hj => h j (mem_range.1 hj) using 2 with e
  --> e : ℕ  ⊢ … = (range m).centerMass w (fun j e => ∑ i ∈ s e, c e i * controlWeight n m j (k e i)) e
  simp only [centerMass, total, Pi.smul_apply, Finset.sum_apply, smul_eq_mul, controlWeight,
    mul_sum]
  --> ⊢ … = ∑ x ∈ range m, ∑ i ∈ s e, (↑m * korovkin (2 * m + 1 - n) 0)⁻¹ * (w x * (c e i * (korovkin (2 * m + 1 - n) 0 / korovkin (2 * m + 1 - n) (k e i) * cos (↑(k e i) * nodeAngle m x))))
  rw [sum_comm]
  --> ⊢ … = ∑ y ∈ s e, ∑ x ∈ range m, (↑m * korovkin (2 * m + 1 - n) 0)⁻¹ * (w x * (c e y * (korovkin (2 * m + 1 - n) 0 / korovkin (2 * m + 1 - n) (k e y) * cos (↑(k e y) * nodeAngle m x))))
  refine sum_congr rfl fun i hi => ?_
  --> i : ι;  hi : i ∈ s e
  --> ⊢ c e i * aliased n m α (k e i) = ∑ x ∈ range m, (↑m * korovkin (2 * m + 1 - n) 0)⁻¹ * (w x * (c e i * (korovkin (2 * m + 1 - n) 0 / korovkin (2 * m + 1 - n) (k e i) * cos (↑(k e i) * nodeAngle m x))))
  specialize low e i hi
  --> low : n + k e i ≤ 2 * m
  simp only [mul_left_comm (w _), ← mul_sum, eq (k e i) (by omega), aliased]
  --> ⊢ c e i * (cos (↑(k e i) * α) - korovkin (2 * m + 1 - n) (2 * m - k e i) / korovkin (2 * m + 1 - n) (k e i) * cos (↑(2 * m - k e i) * α)) = (↑m * korovkin (2 * m + 1 - n) 0)⁻¹ * (c e i * (… * (↑m * cos (↑(k e i) * α) * korovkin (2 * m + 1 - n) (k e i) - ↑m * cos (↑(2 * m - k e i) * α) * korovkin (2 * m + 1 - n) (2 * m - k e i))))
  field [(pos low).ne']

/-- If its degree is below `n`, it has no aliases. -/
theorem sum_cos_mem {ι : Type*} (convex : Convex ℝ K) (hn : 0 < n) (hm : n ≤ m) {s : ℕ → Finset ι}
    {k : ℕ → ι → ℕ} {c : ℕ → ι → ℝ} (low : ∀ e, ∀ i ∈ s e, k e i < n) (α : ℝ)
    (h : ∀ j < m, (fun e => ∑ i ∈ s e, c e i * controlWeight n m j (k e i)) ∈ K) :
    (fun e => ∑ i ∈ s e, c e i * cos (k e i * α)) ∈ K := by
  convert sum_aliased_mem convex hn (by omega) (by grind) α h using 4 with e i hi
  --> e : ℕ;  i : ι;  hi : i ∈ s e  ⊢ cos (↑(k e i) * α) = aliased n m α (k e i)
  rw [aliased, korovkin_eq_zero (by grind), zero_div, zero_mul, sub_zero]

/-- A power as a sum of Chebyshev's polynomials. -/
theorem cos_pow_eq_sum (α : ℝ) :
    cos α ^ k = ∑ i ∈ range (k + 1), k.choose i / 2 ^ k * cos (k.dist (2 * i) * α) := by
  have euler : (cos α : ℂ) = (2⁻¹ : ℝ) • (.exp (α * .I) + .exp (-α * .I)) := by
    simp [Complex.cos, div_eq_inv_mul, mul_add]
  rw [← Complex.ofReal_re (_ ^ k), Complex.ofReal_pow, euler, _root_.smul_pow, add_pow, smul_sum,
    Complex.re_sum]
  --> ⊢ ∑ i ∈ range (k + 1), (2⁻¹ ^ k • (Complex.exp (↑α * Complex.I) ^ i * Complex.exp (-↑α * Complex.I) ^ (k - i) * ↑(k.choose i))).re = …
  refine sum_congr rfl fun i hi => ?_
  --> i : ℕ;  hi : i ∈ range (k + 1)
  --> ⊢ (2⁻¹ ^ k • (Complex.exp (↑α * Complex.I) ^ i * Complex.exp (-↑α * Complex.I) ^ (k - i) * ↑(k.choose i))).re = ↑(k.choose i) / 2 ^ k * cos (↑(k.dist (2 * i)) * α)
  have angle : (k.dist (2 * i) : ℤ) = |(i - (k - i : ℕ) : ℤ)| := by grind [Nat.dist]
  rify at angle
  rw [angle, ← cos_abs, abs_mul, abs_abs, ← abs_mul, cos_abs]
  --> ⊢ … = ↑(k.choose i) / 2 ^ k * cos ((↑i - ↑(k - i)) * α)
  simp [← Complex.exp_nat_mul, ← Complex.exp_add, Complex.smul_re, Complex.exp_re,
    -Complex.real_smul]
  --> ⊢ (2 ^ k)⁻¹ * (cos (↑i * α + -(↑(k - i) * α)) * ↑(k.choose i)) = …
  ring_nf

/-- The weight of the power `k` in a control point. -/
def powerWeight (n m j k : ℕ) : ℝ :=
  ∑ i ∈ range (k + 1), k.choose i / 2 ^ k * controlWeight n m j (k.dist (2 * i))

/-- `sum_cos_mem`, for polynomials that are given as sums of powers. -/
theorem sum_pow_mem (convex : Convex ℝ K) (hm : n < m) {c : ℕ → ℕ → ℝ} {τ : ℝ} (hτ : |τ| ≤ 1)
    (h : ∀ j < m, (fun e => ∑ k ∈ range (n + 1), c k e * powerWeight (n + 1) m j k) ∈ K) :
    (fun e => ∑ k ∈ range (n + 1), c k e * τ ^ k) ∈ K := by
  rw [← cos_arccos (abs_le.1 hτ).1 (abs_le.1 hτ).2]
  --> ⊢ (fun e => ∑ k ∈ range (n + 1), c k e * cos (arccos τ) ^ k) ∈ K
  simp only [cos_pow_eq_sum, powerWeight, mul_sum, sum_sigma', ← mul_assoc] at h ⊢
  --> h : ∀ j < m, (fun e => ∑ x ∈ (range (n + 1)).sigma fun a => range (a + 1), c x.fst e * (↑(x.fst.choose x.snd) / 2 ^ x.fst) * controlWeight (n + 1) m j (x.fst.dist (2 * x.snd))) ∈ K
  --> ⊢ (fun e => ∑ x ∈ (range (n + 1)).sigma fun a => range (a + 1), c x.fst e * (↑(x.fst.choose x.snd) / 2 ^ x.fst) * cos (↑(x.fst.dist (2 * x.snd)) * arccos τ)) ∈ K
  exact sum_cos_mem convex n.succ_pos hm (by grind [Nat.dist]) _ h

end

end Jellium.Calculus

end Calculus.Korovkin

section Calculus.Profile

/-! # Kernels as trigonometric polynomials

If `‖z‖ = tan θ`, then `c = cos θ`, and a product of kernels is a trigonometric polynomial in `θ`.
So we can multiply kernels of high degree by multiplying a few of their values, and then find the
Fourier coefficients of the result. That is exact, and well conditioned. -/

open Finset Real

namespace Jellium.Calculus

open Crystal (heading)
open Ground

variable {θ φ : ℝ}

theorem exists_tan_heading (r : Point 2) : ∃ θ ∈ Set.Ico 0 (π / 2), ∃ φ, r = tan θ • heading φ :=
  ⟨arctan ‖r‖, by simp [arctan_lt_pi_div_two], by simpa using exists_heading r⟩

theorem cos_pos_of_mem_quarter (hθ : θ ∈ Set.Ico 0 (π / 2)) : 0 < cos θ :=
  cos_pos_of_mem_Ioo ⟨by linarith [hθ.1, pi_pos], hθ.2⟩

/-- A monomial in the coordinates `θ` and `φ`. -/
theorem monomial_heading (hθ : θ ∈ Set.Ico 0 (π / 2)) (p a b : ℕ) :
    monomial p a b (tan θ • heading φ) =
      cis ((a - b) * φ) * (√(cos θ) ^ p * sin θ ^ (a + b) : ℝ) := by
  have pos := cos_pos_of_mem_quarter hθ
  --> pos : 0 < cos θ
  have : height (tan θ • heading φ) = cos θ := by
    simp [height_apply, norm_smul, inv_sqrt_one_add_tan_sq pos]
  rw [show (a - b) * φ = a * φ + b * -φ by ring, ← tan_mul_cos pos.ne']
  --> ⊢ (monomial p a b) (tan θ • heading φ) = cis (↑a * φ + ↑b * -φ) * ↑(√(cos θ) ^ p * (tan θ * cos θ) ^ (a + b))
  simp only [monomial, mul_apply, pow_apply, radix_apply, arrow_apply, coord_heading, this, cis_add,
    ← cis_pow, Complex.ofReal_mul, Complex.ofReal_pow]
  --> ⊢ ↑√(cos θ) ^ p * (↑(tan θ) * cis φ * ↑(cos θ)) ^ a * (↑(tan θ) * cis (-φ) * ↑(cos θ)) ^ b = cis φ ^ a * cis (-φ) ^ b * (↑√(cos θ) ^ p * (↑(tan θ) * ↑(cos θ)) ^ (a + b))
  ring

/-- The kernels of a given spin that decay like `radix ^ decay`. None of their terms has more than
`top` factors of `radix`, if each `arrow` counts as two. -/
noncomputable def algebraic (spin : ℤ) (decay top : ℕ) : Submodule ℝ Kernel :=
  .span ℝ {K | ∃ p a b, monomial p a b = K ∧ a - b = spin ∧ decay ≤ p ∧
    p + 2 * (a + b) ≤ top ∧ (p + 2 * (a + b)) % 4 = top % 4}

variable {K K' : Kernel} {l l' : ℤ} {o o' d d' : ℕ}

theorem monomial_mem {p a b : ℕ}
    (h : a - b = l ∧ o ≤ p ∧ p + 2 * (a + b) ≤ d ∧ (p + 2 * (a + b)) % 4 = d % 4) :
    monomial p a b ∈ algebraic l o d := Submodule.subset_span ⟨p, a, b, rfl, h⟩

theorem algebraic_mono (h : K ∈ algebraic l o d) (le : l = l' ∧ o' ≤ o ∧ d ≤ d' ∧ d % 4 = d' % 4) :
    K ∈ algebraic l' o' d' :=
  Submodule.span_mono (by exact fun _ ⟨p, a, b, eq, _⟩ => ⟨p, a, b, eq, by omega⟩) h

theorem one_mem_algebraic : 1 ∈ algebraic 0 0 0 :=
  Submodule.subset_span ⟨0, 0, 0, by simp [monomial]⟩

theorem mul_mem_algebraic (h : K ∈ algebraic l o d) (h' : K' ∈ algebraic l' o' d') :
    K * K' ∈ algebraic (l + l') (o + o') (d + d') := by
  refine Submodule.span_mono ?_ ((Submodule.span_mul_span ..).le (Submodule.mul_mem_mul h h'))
  --> ⊢ {K | ∃ p a b, monomial p a b = K ∧ ↑a - ↑b = l ∧ o ≤ p ∧ p + 2 * (a + b) ≤ d ∧ (p + 2 * (a + b)) % 4 = d % 4} * {K | ∃ p a b, monomial p a b = K ∧ ↑a - ↑b = l' ∧ o' ≤ p ∧ p + 2 * (a + b) ≤ d' ∧ (p + 2 * (a + b)) % 4 = d' % 4} ⊆ {K | ∃ p a b, monomial p a b = K ∧ ↑a - ↑b = l + l' ∧ o + o' ≤ p ∧ p + 2 * (a + b) ≤ d + d' ∧ (p + 2 * (a + b)) % 4 = (d + d') % 4}
  rintro _ ⟨_, ⟨p, a, b, rfl, _⟩, _, ⟨p', a', b', rfl, _⟩, rfl⟩
  --> p a b : ℕ;  right✝¹ : ↑a - ↑b = l ∧ o ≤ p ∧ p + 2 * (a + b) ≤ d ∧ (p + 2 * (a + b)) % 4 = d % 4
  --> p' a' b' : ℕ
  --> right✝ : ↑a' - ↑b' = l' ∧ o' ≤ p' ∧ p' + 2 * (a' + b') ≤ d' ∧ (p' + 2 * (a' + b')) % 4 = d' % 4
  --> ⊢ (fun x1 x2 => x1 * x2) (monomial p a b) (monomial p' a' b') ∈ …
  exact ⟨p + p', a + a', b + b', by unfold monomial; ring, by omega⟩

theorem star_mem_algebraic (h : K ∈ algebraic l o d) : star K ∈ algebraic (-l) o d := by
  induction h using Submodule.span_induction with
  | mem _ h =>
    --> h : x✝ ∈ {K | ∃ p a b, monomial p a b = K ∧ ↑a - ↑b = l ∧ o ≤ p ∧ p + 2 * (a + b) ≤ d ∧ (p + 2 * (a + b)) % 4 = d % 4}
    --> ⊢ star x✝ ∈ algebraic (-l) o d
    obtain ⟨p, a, b, rfl, _⟩ := h
    --> p a b : ℕ;  right✝ : ↑a - ↑b = l ∧ o ≤ p ∧ p + 2 * (a + b) ≤ d ∧ (p + 2 * (a + b)) % 4 = d % 4
    --> ⊢ star (monomial p a b) ∈ algebraic (-l) o d
    exact Submodule.subset_span
      ⟨p, b, a, by simp [monomial, star_radix, star_arrow, mul_right_comm], by omega⟩
  | _ => simp [add_mem, Submodule.smul_mem, *]

/-- The parity of a kernel is that of its spin, and only those of spin zero reach the origin. -/
theorem algebraic_symm {p q : ℕ} (h : K ∈ algebraic (p - q) o d) (r : Point 2) :
    K (-r) = (-1) ^ (p + q) * K r ∧ (p ≠ q → K 0 = 0) := by
  induction h using Submodule.span_induction with
  | mem _ h =>
    --> h : x✝ ∈ {K | ∃ p_1 a b, monomial p_1 a b = K ∧ ↑a - ↑b = ↑p - ↑q ∧ o ≤ p_1 ∧ p_1 + 2 * (a + b) ≤ d ∧ (p_1 + 2 * (a + b)) % 4 = d % 4}
    --> ⊢ x✝ (-r) = (-1) ^ (p + q) * x✝ r ∧ (p ≠ q → x✝ 0 = 0)
    obtain ⟨n, a, b, rfl, spin, -⟩ := h
    --> n a b : ℕ;  spin : ↑a - ↑b = ↑p - ↑q
    --> ⊢ (monomial n a b) (-r) = (-1) ^ (p + q) * (monomial n a b) r ∧ (p ≠ q → (monomial n a b) 0 = 0)
    have odd (t) : coord (-r) t = -1 * coord r t := by simp [coord, add_comm]
    simp only [monomial, mul_apply, pow_apply, radix_apply, arrow_apply, height_apply, norm_neg,
      odd, neg_one_pow_congr (m := p + q) (n := a + b) (by grind)]
    --> ⊢ ↑√(√(1 + ‖r‖ ^ 2))⁻¹ ^ n * (-1 * coord r 0 * ↑(√(1 + ‖r‖ ^ 2))⁻¹) ^ a * (-1 * coord r 1 * ↑(√(1 + ‖r‖ ^ 2))⁻¹) ^ b = (-1) ^ (a + b) * (↑√(√(1 + ‖r‖ ^ 2))⁻¹ ^ n * (coord r 0 * ↑(√(1 + ‖r‖ ^ 2))⁻¹) ^ a * (coord r 1 * ↑(√(1 + ‖r‖ ^ 2))⁻¹) ^ b) ∧ (p ≠ q → ↑√(√(1 + ‖0‖ ^ 2))⁻¹ ^ n * (coord 0 0 * ↑(√(1 + ‖0‖ ^ 2))⁻¹) ^ a * (coord 0 1 * ↑(√(1 + ‖0‖ ^ 2))⁻¹) ^ b = 0)
    exact ⟨by ring, by simp [coord]; /-> ⊢ ¬p = q → ¬a = 0 ∨ ¬b = 0 -/ omega⟩
  | _ => simp_all [mul_add, mul_left_comm]

/-- Each derivative of a mode is algebraic. -/
theorem jet_mode_mem (seed p q a : ℕ) : jet p q (mode seed a) ∈
    algebraic (p - q) (seed + 2 * (p + q) + 4 * ((a + 1) / 2)) (seed + 4 * (p + q + a)) := by
  rw [jet_mode, jet_radix_pow, show (-1 : ℂ) ^ (a / 2) = ((-1) ^ (a / 2) : ℝ) by simp]
  --> ⊢ ↑((-1) ^ (a / 2)) • ∑ k ∈ range (min (p + a / 2) (q + a / 2) + 1), ↑(jetCoeff (seed + 4 * (a % 2)) (p + a / 2) (q + a / 2) k) • monomial (seed + 4 * (a % 2) + 2 * (p + a / 2 + (q + a / 2)) + 4 * k) (p + a / 2 - k) (q + a / 2 - k) ∈ …
  simp only [Complex.coe_smul]
  --> ⊢ (-1) ^ (a / 2) • ∑ x ∈ …, jetCoeff (seed + 4 * (a % 2)) (p + a / 2) (q + a / 2) x • monomial (… + 4 * x) (p + a / 2 - x) (q + a / 2 - x) ∈ …
  exact Submodule.smul_mem _ _ (Submodule.sum_smul_mem _ _ fun k hk => monomial_mem (by grind))

/-! ## Fourier's transform -/

/-- The term `j` of a profile. -/
noncomputable def overtone (l : ℤ) (d j : ℕ) (θ : ℝ) : ℝ := cos ((2 * j - d) * θ - l * (π / 2))

/-- The trigonometric polynomials that a profile of spin `l` and degree `d` can have. -/
noncomputable def overtones (l : ℤ) (d : ℕ) : Submodule ℝ (ℝ → ℝ) :=
  .span ℝ (overtone l d '' Set.Iic d)

theorem overtone_mem {j : ℕ} (h : j ≤ d) : overtone l d j ∈ overtones l d :=
  Submodule.subset_span ⟨j, h, rfl⟩

/-- Each factor of `cos θ` or `± sin θ` adds one to the degree, and `k` to the spin. -/
theorem mul_pow_mem_overtones {f : ℝ → ℝ} (h : f ∈ overtones l d) (k : ℤ) (n : ℕ) :
    f * (fun θ => cos (θ - k * (π / 2))) ^ n ∈ overtones (l + n * k) (d + n) := by
  induction n with
  --> ⊢ f * (fun θ => cos (θ - ↑k * (π / 2))) ^ 0 ∈ overtones (l + ↑0 * k) (d + 0)
  | zero => simpa
  | succ n ih =>
    --> ih : f * (fun θ => cos (θ - ↑k * (π / 2))) ^ n ∈ overtones (l + ↑n * k) (d + n)
    --> ⊢ f * (fun θ => cos (θ - ↑k * (π / 2))) ^ (n + 1) ∈ overtones (l + ↑(n + 1) * k) (d + (n + 1))
    rw [pow_succ, ← mul_assoc]
    --> ⊢ (f * (fun θ => cos (θ - ↑k * (π / 2))) ^ n * fun θ => cos (θ - ↑k * (π / 2))) ∈ …
    refine (Submodule.span_le (p := (overtones _ _).comap (.mulRight ℝ _))).2 ?_ ih
    --> ⊢ overtone (l + ↑n * k) (d + n) '' Set.Iic (d + n) ⊆ ↑(Submodule.comap (LinearMap.mulRight ℝ fun θ => cos (θ - ↑k * (π / 2))) (overtones (l + ↑(n + 1) * k) (d + (n + 1))))
    rintro _ ⟨j, hj : j ≤ _, rfl⟩
    --> j : ℕ;  hj : j ≤ d + n  ⊢ overtone (l + ↑n * k) (d + n) j ∈ …
    refine Submodule.mem_comap.2 ((Submodule.smul_mem_iff _ (two_ne_zero' ℝ)).1 ?_)
    --> ⊢ 2 • … (overtone (l + ↑n * k) (d + n) j) ∈ overtones (l + ↑(n + 1) * k) (d + (n + 1))
    convert add_mem (Submodule.smul_mem _ ((-1 : ℝ) ^ k) (overtone_mem hj.step))
      (overtone_mem (l := l + (n + 1 : ℕ) * k) (Nat.succ_le_succ hj)) using 1
    --> ⊢ … = (-1) ^ k • overtone (l + ↑(n + 1) * k) (d + n).succ j + overtone (l + ↑(n + 1) * k) (d + n).succ j.succ
    ext θ
    --> θ : ℝ  ⊢ (2 • …) θ = (… + …) θ
    simp only [LinearMap.mulRight_apply, Pi.smul_apply, Pi.mul_apply, Pi.add_apply, smul_eq_mul,
      overtone, ← mul_assoc, two_mul_cos_mul_cos, ← cos_add_int_mul_pi]
    --> ⊢ cos ((2 * ↑j - ↑(d + n)) * θ - ↑(l + ↑n * k) * (π / 2) - (θ - ↑k * (π / 2))) + cos ((2 * ↑j - ↑(d + n)) * θ - ↑(l + ↑n * k) * (π / 2) + (θ - ↑k * (π / 2))) = cos ((2 * ↑j - ↑(d + n).succ) * θ - ↑(l + ↑(n + 1) * k) * (π / 2) + ↑k * π) + cos ((2 * ↑j.succ - ↑(d + n).succ) * θ - ↑(l + ↑(n + 1) * k) * (π / 2))
    congr 2 <;> push_cast <;> ring

/-- At the distance `tan θ`, an algebraic kernel is a power of `cos θ` times a sum of overtones. -/
theorem exists_overtones (h : K ∈ algebraic l o (o + 2 * d)) : ∃ f ∈ overtones l d,
    ∀ θ ∈ Set.Ico 0 (π / 2), ∀ φ, K (tan θ • heading φ) =
      cis (l * φ) * (√(cos θ) ^ o * f θ : ℝ) := by
  induction h using Submodule.span_induction with
  | mem _ h =>
    --> h : x✝ ∈ {K | ∃ p a b, monomial p a b = K ∧ ↑a - ↑b = l ∧ o ≤ p ∧ p + 2 * (a + b) ≤ o + 2 * d ∧ (p + 2 * (a + b)) % 4 = (o + 2 * d) % 4}
    --> ⊢ ∃ f ∈ overtones l d, ∀ θ ∈ Set.Ico 0 (π / 2), ∀ (φ : ℝ), x✝ (tan θ • heading φ) = …
    obtain ⟨p, a, b, rfl, rfl, _⟩ := h
    --> p a b : ℕ;  right✝ : o ≤ p ∧ p + 2 * (a + b) ≤ o + 2 * d ∧ (p + 2 * (a + b)) % 4 = (o + 2 * d) % 4
    --> ⊢ ∃ f ∈ overtones (↑a - ↑b) d, ∀ θ ∈ Set.Ico 0 (π / 2), ∀ (φ : ℝ), (monomial p a b) (tan θ • heading φ) = cis (↑(↑a - ↑b) * φ) * ↑(√(cos θ) ^ o * f θ)
    obtain ⟨e, rfl⟩ : ∃ e, p = o + 2 * e := ⟨(p - o) / 2, by omega⟩
    --> ⊢ ∃ f ∈ overtones (↑a - ↑b) d, ∀ θ ∈ Set.Ico 0 (π / 2), ∀ (φ : ℝ), (monomial (o + 2 * e) a b) (tan θ • heading φ) = …
    obtain ⟨j, rfl⟩ : ∃ j, d = 2 * j + a + b + e := ⟨(d - a - b - e) / 2, by omega⟩
    -- We build a monomial from the constant overtone, with `a + b` sines and `e` cosines.
    --> ⊢ ∃ f ∈ overtones (↑a - ↑b) (2 * j + a + b + e), …
    have := Submodule.smul_mem _ ((-1 : ℝ) ^ b) <| mul_pow_mem_overtones (mul_pow_mem_overtones
      (mul_pow_mem_overtones (overtone_mem (l := 0) (show j ≤ 2 * j by omega)) 1 a) (-1) b) 0 e
    --> this : (-1) ^ b • (overtone 0 (2 * j) j * (fun θ => cos (θ - ↑1 * (π / 2))) ^ a * (fun θ => cos (θ - ↑(-1) * (π / 2))) ^ b * (fun θ => cos (θ - ↑0 * (π / 2))) ^ e) ∈ overtones (0 + ↑a * 1 + ↑b * -1 + ↑e * 0) (2 * j + a + b + e)
    rw [show (0 + a * 1 + b * -1 + e * 0 : ℤ) = a - b by ring] at this
    --> this : … ∈ overtones (↑a - ↑b) (2 * j + a + b + e)
    refine ⟨_, this, fun θ hθ φ => ?_⟩
    --> θ : ℝ;  hθ : θ ∈ Set.Ico 0 (π / 2);  φ : ℝ
    --> ⊢ … = cis (↑(↑a - ↑b) * φ) * ↑(√(cos θ) ^ o * ((-1) ^ b • (overtone 0 (2 * j) j * (fun θ => cos (θ - ↑1 * (π / 2))) ^ a * (fun θ => cos (θ - ↑(-1) * (π / 2))) ^ b * (fun θ => cos (θ - ↑0 * (π / 2))) ^ e)) θ)
    rw [monomial_heading hθ, pow_add, pow_mul, sq_sqrt (cos_pos_of_mem_quarter hθ).le]
    --> ⊢ cis ((↑a - ↑b) * φ) * ↑(√(cos θ) ^ o * cos θ ^ e * sin θ ^ (a + b)) = …
    congr 2
    --> ⊢ (↑a - ↑b) * φ = ↑(↑a - ↑b) * φ
    · simp
    --> ⊢ √(cos θ) ^ o * cos θ ^ e * sin θ ^ (a + b) = √(cos θ) ^ o * …
    rcases b.even_or_odd with h | h <;>
      simp [overtone, cos_sub_pi_div_two, cos_add_pi_div_two, h.neg_pow, -mul_eq_mul_left_iff] <;>
        ring
  --> ⊢ ∃ f ∈ overtones l d, ∀ θ ∈ Set.Ico 0 (π / 2), ∀ (φ : ℝ), 0 (tan θ • heading φ) = …
  | zero => exact ⟨0, by simp⟩
  | add _ _ _ _ left right =>
    --> hx✝ : x✝ ∈ Submodule.span ℝ {K | ∃ p a b, monomial p a b = K ∧ ↑a - ↑b = l ∧ o ≤ p ∧ p + 2 * (a + b) ≤ o + 2 * d ∧ (p + 2 * (a + b)) % 4 = (o + 2 * d) % 4}
    --> hy✝ : y✝ ∈ Submodule.span ℝ {K | ∃ p a b, monomial p a b = K ∧ ↑a - ↑b = l ∧ o ≤ p ∧ p + 2 * (a + b) ≤ o + 2 * d ∧ (p + 2 * (a + b)) % 4 = (o + 2 * d) % 4}
    --> left : ∃ f ∈ overtones l d, ∀ θ ∈ Set.Ico 0 (π / 2), ∀ (φ : ℝ), x✝ (tan θ • heading φ) = cis (↑l * φ) * ↑(√(cos θ) ^ o * f θ)
    --> right : ∃ f ∈ overtones l d, ∀ θ ∈ Set.Ico 0 (π / 2), ∀ (φ : ℝ), y✝ (tan θ • heading φ) = cis (↑l * φ) * ↑(√(cos θ) ^ o * f θ)
    --> ⊢ ∃ f ∈ overtones l d, ∀ θ ∈ Set.Ico 0 (π / 2), ∀ (φ : ℝ), (x✝ + y✝) (tan θ • heading φ) = …
    obtain ⟨f, hf, left⟩ := left
    --> f : ℝ → ℝ;  hf : f ∈ overtones l d
    --> left : ∀ θ ∈ Set.Ico 0 (π / 2), ∀ (φ : ℝ), x✝ (tan θ • heading φ) = cis (↑l * φ) * ↑(√(cos θ) ^ o * f θ)
    obtain ⟨g, hg, right⟩ := right
    --> g : ℝ → ℝ;  hg : g ∈ overtones l d
    --> right : ∀ θ ∈ Set.Ico 0 (π / 2), ∀ (φ : ℝ), y✝ (tan θ • heading φ) = cis (↑l * φ) * ↑(√(cos θ) ^ o * g θ)
    exact ⟨_, add_mem hf hg, fun θ hθ => by simp [left θ hθ, right θ hθ, mul_add]⟩
  | smul c _ _ ih =>
    --> c : ℝ
    --> hx✝ : x✝ ∈ Submodule.span ℝ {K | ∃ p a b, monomial p a b = K ∧ ↑a - ↑b = l ∧ o ≤ p ∧ p + 2 * (a + b) ≤ o + 2 * d ∧ (p + 2 * (a + b)) % 4 = (o + 2 * d) % 4}
    --> ih : ∃ f ∈ overtones l d, ∀ θ ∈ Set.Ico 0 (π / 2), ∀ (φ : ℝ), x✝ (tan θ • heading φ) = cis (↑l * φ) * ↑(√(cos θ) ^ o * f θ)
    --> ⊢ ∃ f ∈ overtones l d, ∀ θ ∈ Set.Ico 0 (π / 2), ∀ (φ : ℝ), (c • x✝) (tan θ • heading φ) = …
    obtain ⟨f, hf, eq⟩ := ih
    --> f : ℝ → ℝ;  hf : f ∈ overtones l d
    --> eq : ∀ θ ∈ Set.Ico 0 (π / 2), ∀ (φ : ℝ), x✝ (tan θ • heading φ) = cis (↑l * φ) * ↑(√(cos θ) ^ o * f θ)
    exact ⟨_, Submodule.smul_mem _ c hf, fun θ hθ => by simp [eq θ hθ, mul_left_comm]⟩

/-- Enough samples determine a trigonometric polynomial. -/
theorem overtones_sampled {f : ℝ → ℝ} (h : f ∈ overtones l d) {n : ℕ} (fine : d < 2 * n) (θ : ℝ) :
    letI coeff j := ∑ i ∈ range n, f (nodeAngle n i / 2) * overtone l d j (nodeAngle n i / 2)
    ∑ j ∈ range (d + 1), coeff j * overtone l d j θ = n * f θ := by
  induction h using Submodule.span_induction with
  | mem _ h =>
    --> h : x✝ ∈ overtone l d '' Set.Iic d
    --> ⊢ ∑ j ∈ range (d + 1), (fun j => ∑ i ∈ range n, x✝ (nodeAngle n i / 2) * overtone l d j (nodeAngle n i / 2)) j * overtone l d j θ = ↑n * x✝ θ
    obtain ⟨k, hk : k ≤ d, rfl⟩ := h
    -- On the nodes, overtone `k` overlaps only itself and its mirror image `d - k`.
    --> k : ℕ;  hk : k ≤ d
    --> ⊢ ∑ j ∈ range (d + 1), (fun j => ∑ i ∈ range n, overtone l d k (nodeAngle n i / 2) * overtone l d j (nodeAngle n i / 2)) j * overtone l d j θ = ↑n * overtone l d k θ
    have product (j α) : overtone l d k (α / 2) * overtone l d j (α / 2) = 2⁻¹ *
        (cos ((j - k : ℤ) * α) + (-1) ^ l * cos ((j - (d - k : ℕ) : ℤ) * α)) := by
      rw [eq_inv_mul_iff_mul_eq₀ two_ne_zero, ← cos_sub_int_mul_pi, ← mul_assoc, mul_right_comm,
        overtone, overtone, two_mul_cos_mul_cos]
      --> ⊢ cos ((2 * ↑j - ↑d) * (α / 2) - ↑l * (π / 2) - ((2 * ↑k - ↑d) * (α / 2) - ↑l * (π / 2))) + cos ((2 * ↑j - ↑d) * (α / 2) - ↑l * (π / 2) + ((2 * ↑k - ↑d) * (α / 2) - ↑l * (π / 2))) = cos (↑(↑j - ↑k) * α) + cos (↑(↑j - ↑(d - k)) * α - ↑l * π)
      congr 2 <;> push_cast [hk] <;> ring
    have mirror : (-1) ^ l * overtone l d (d - k) θ = overtone l d k θ := by
      rw [overtone, overtone, ← cos_add_int_mul_pi, ← cos_neg, Nat.cast_sub hk]
      --> ⊢ cos (-((2 * (↑d - ↑k) - ↑d) * θ - ↑l * (π / 2) + ↑l * π)) = cos ((2 * ↑k - ↑d) * θ - ↑l * (π / 2))
      ring_nf
    simp only [product, ← mul_sum, sum_add_distrib]
    --> ⊢ ∑ x ∈ range (d + 1), 2⁻¹ * (∑ x_1 ∈ range n, cos (↑(↑x - ↑k) * nodeAngle n x_1) + (-1) ^ l * ∑ i ∈ range n, cos (↑(↑x - ↑(d - k)) * nodeAngle n i)) * overtone l d x θ = ↑n * overtone l d k θ
    rw [sum_congr rfl fun j hj => by
      --> j : ℕ;  hj : j ∈ range (d + 1)
      --> ⊢ 2⁻¹ * (∑ x ∈ range n, cos (↑(↑j - ↑k) * nodeAngle n x) + (-1) ^ l * ∑ i ∈ range n, cos (↑(↑j - ↑(d - k)) * nodeAngle n i)) * overtone l d j θ = ?m.289 j
      rw [sum_cos_nodeAngle (by grind), sum_cos_nodeAngle (by grind)]]
    --> ⊢ ∑ j ∈ range (d + 1), 2⁻¹ * ((if ↑j - ↑k = 0 then ↑n else 0) + (-1) ^ l * if ↑j - ↑(d - k) = 0 then ↑n else 0) * overtone l d j θ = ↑n * overtone l d k θ
    simp only [sub_eq_zero, Nat.cast_inj]
    --> ⊢ ∑ x ∈ range (d + 1), 2⁻¹ * ((if x = k then ↑n else 0) + (-1) ^ l * if x = d - k then ↑n else 0) * overtone l d x θ = ↑n * overtone l d k θ
    simp [mul_add, add_mul, sum_add_distrib, hk, ← mirror]
    --> ⊢ 2⁻¹ * ↑n * ((-1) ^ l * overtone l d (d - k) θ) + 2⁻¹ * ((-1) ^ l * ↑n) * overtone l d (d - k) θ = ↑n * ((-1) ^ l * overtone l d (d - k) θ)
    ring
  --> ⊢ ∑ j ∈ range (d + 1), (fun j => ∑ i ∈ range n, 0 (nodeAngle n i / 2) * overtone l d j (nodeAngle n i / 2)) j * overtone l d j θ = ↑n * 0 θ
  | zero => simp
  --> hx✝ : x✝ ∈ Submodule.span ℝ (overtone l d '' Set.Iic d)
  --> hy✝ : y✝ ∈ Submodule.span ℝ (overtone l d '' Set.Iic d)
  --> left : ∑ j ∈ range (d + 1), (fun j => ∑ i ∈ range n, x✝ (nodeAngle n i / 2) * overtone l d j (nodeAngle n i / 2)) j * overtone l d j θ = ↑n * x✝ θ
  --> right : ∑ j ∈ range (d + 1), (fun j => ∑ i ∈ range n, y✝ (nodeAngle n i / 2) * overtone l d j (nodeAngle n i / 2)) j * overtone l d j θ = ↑n * y✝ θ
  --> ⊢ ∑ j ∈ range (d + 1), (fun j => ∑ i ∈ range n, (x✝ + y✝) (nodeAngle n i / 2) * overtone l d j (nodeAngle n i / 2)) j * overtone l d j θ = ↑n * (x✝ + y✝) θ
  | add _ _ _ _ left right => simp [add_mul, sum_add_distrib, left, right, mul_add]
  --> c : ℝ;  hx✝ : x✝ ∈ Submodule.span ℝ (overtone l d '' Set.Iic d)
  --> ih : ∑ j ∈ range (d + 1), (fun j => ∑ i ∈ range n, x✝ (nodeAngle n i / 2) * overtone l d j (nodeAngle n i / 2)) j * overtone l d j θ = ↑n * x✝ θ
  --> ⊢ ∑ j ∈ range (d + 1), (fun j => ∑ i ∈ range n, (c • x✝) (nodeAngle n i / 2) * overtone l d j (nodeAngle n i / 2)) j * overtone l d j θ = ↑n * (c • x✝) θ
  | smul c _ _ ih => simp [mul_assoc, ← mul_sum, ih, mul_left_comm (n : ℝ)]

theorem nodeAngle_half_mem {n i : ℕ} (h : i < n) : nodeAngle n i / 2 ∈ Set.Ico 0 (π / 2) := by
  have : (i + 1 : ℝ) ≤ n := mod_cast h
  refine ⟨by unfold nodeAngle; positivity, div_lt_div_of_pos_right ?_ two_pos⟩
  --> ⊢ nodeAngle n i < π
  exact (div_lt_iff₀ (by linarith [i.cast_nonneg (α := ℝ)])).2 (by nlinarith [pi_pos])

/-- **An algebraic kernel is a profile**, whose coefficients follow from a few of its values. We may
take out fewer powers of `cos θ` than it has, at the price of a higher degree. -/
theorem Profile.eq_value (P : Profile) (h : K ∈ algebraic P.spin P.order (P.order + 2 * P.degree))
    {n : ℕ} (fine : P.degree < 2 * n) {x : ℕ → ℝ}
    (values : ∀ i < n, K (tan (nodeAngle n i / 2) • heading 0) = x i)
    (coeff : ∀ j ≤ P.degree, P.coeff j = ∑ i ∈ range n, x i / √(cos (nodeAngle n i / 2)) ^ P.order *
      (overtone P.spin P.degree j (nodeAngle n i / 2) / n)) (hθ : θ ∈ Set.Ico 0 (π / 2)) :
    K (tan θ • heading φ) = P.value θ φ := by
  obtain ⟨f, hf, eq⟩ := exists_overtones h
  --> f : ℝ → ℝ;  hf : f ∈ overtones P.spin P.degree
  --> eq : ∀ θ ∈ Set.Ico 0 (π / 2), ∀ (φ : ℝ), K (tan θ • heading φ) = cis (↑P.spin * φ) * ↑(√(cos θ) ^ P.order * f θ)
  have pos : 0 < n := by omega
  rw [eq θ hθ, Profile.value, ← mul_div_cancel_left₀ (f θ) (a := (n : ℝ)) (by positivity),
    ← overtones_sampled hf fine, Profile.radial, sum_div]
  --> ⊢ cis (↑P.spin * φ) * ↑(√(cos θ) ^ P.order * ∑ i ∈ range (P.degree + 1), (fun j => ∑ i ∈ range n, f (nodeAngle n i / 2) * overtone P.spin P.degree j (nodeAngle n i / 2)) i * overtone P.spin P.degree i θ / ↑n) = cis (↑P.spin * φ) * ↑(√(cos θ) ^ P.order * ∑ j ∈ range (P.degree + 1), P.coeff j * cos ((2 * ↑j - ↑P.degree) * θ - ↑P.spin * (π / 2)))
  congr! 4 with j hj
  --> j : ℕ;  hj : j ∈ range (P.degree + 1)  ⊢ … j * overtone P.spin P.degree j θ / ↑n = …
  rw [coeff j (by grind), mul_div_right_comm, sum_div, overtone]
  --> ⊢ (∑ i ∈ range n, … / ↑n) * … = (∑ i ∈ range n, x i / √(cos (nodeAngle n i / 2)) ^ P.order * (overtone P.spin P.degree j (nodeAngle n i / 2) / ↑n)) * cos ((2 * ↑j - ↑P.degree) * θ - ↑P.spin * (π / 2))
  congr! 2 with i hi
  --> i : ℕ;  hi : i ∈ range n
  --> ⊢ f (nodeAngle n i / 2) * overtone P.spin P.degree j (nodeAngle n i / 2) / ↑n = x i / √(cos (nodeAngle n i / 2)) ^ P.order * (overtone P.spin P.degree j (nodeAngle n i / 2) / ↑n)
  have mem := nodeAngle_half_mem (mem_range.1 hi)
  --> mem : nodeAngle n i / 2 ∈ Set.Ico 0 (π / 2)
  have := cos_pos_of_mem_quarter mem
  --> this : 0 < cos (nodeAngle n i / 2)
  have value := values i (mem_range.1 hi)
  --> value : K (tan (nodeAngle n i / 2) • heading 0) = ↑(x i)
  rw [eq _ mem, mul_zero, cis_zero, one_mul, Complex.ofReal_inj] at value
  --> value : √(cos (nodeAngle n i / 2)) ^ P.order * f (nodeAngle n i / 2) = x i
  rw [← value, mul_div_cancel_left₀ _ (by positivity), mul_div_assoc]

/-! ## Positive frequencies -/

/-- The cosines and sines of the multiples of `θ`, in turn. -/
noncomputable def harmonic (θ : ℝ) (n : ℕ) : ℝ := cos ((n / 2 : ℕ) * θ - (n % 2 : ℕ) * (π / 2))

/-- The coefficient of the frequency `degree - 2 * j`, if the spin is `turns` modulo four. -/
noncomputable def Profile.folded (P : Profile) (turns j : ℕ) : ℝ := (-1) ^ (turns / 2) *
  (P.coeff (P.degree - j) + if 2 * j = P.degree then 0 else (-1) ^ turns * P.coeff j)

/-- Opposite frequencies combine, into cosines if the spin is even and sines if it is odd. -/
theorem Profile.radial_eq_sum (P : Profile) {turns : ℕ} (k : ℤ) (hl : P.spin = turns - 4 * k) :
    P.radial θ = ∑ j ∈ range (P.degree / 2 + 1),
      P.folded turns j * harmonic θ (2 * (P.degree - 2 * j) + turns % 2) := by
  obtain ⟨l, _, d, a⟩ := P
  --> l : ℤ;  d : ℕ;  a : ℕ → ℝ
  --> hl : { spin := l, order := order✝, degree := d, coeff := a }.spin = ↑turns - 4 * k
  --> ⊢ { spin := l, order := order✝, degree := d, coeff := a }.radial θ = ∑ j ∈ range ({ spin := l, order := order✝, degree := d, coeff := a }.degree / 2 + 1), { spin := l, order := order✝, degree := d, coeff := a }.folded turns j * harmonic θ (2 * ({ spin := l, order := order✝, degree := d, coeff := a }.degree - 2 * j) + turns % 2)
  dsimp only [Profile.radial, folded] at *
  --> hl : l = ↑turns - 4 * k
  --> ⊢ ∑ j ∈ range (d + 1), a j * cos ((2 * ↑j - ↑d) * θ - ↑l * (π / 2)) = ∑ j ∈ range (d / 2 + 1), (-1) ^ (turns / 2) * (a (d - j) + if 2 * j = d then 0 else (-1) ^ turns * a j) * harmonic θ (2 * (d - 2 * j) + turns % 2)
  have turn (x) : cos (x - l * (π / 2)) = cos (x - turns * (π / 2)) := by
    rw [← cos_add_int_mul_two_pi (x - turns * _) k, hl]
    --> ⊢ cos (x - ↑(↑turns - 4 * k) * (π / 2)) = cos (x - ↑turns * (π / 2) + ↑k * (2 * π))
    push_cast
    --> ⊢ cos (x - (↑turns - 4 * ↑k) * (π / 2)) = cos (x - ↑turns * (π / 2) + ↑k * (2 * π))
    ring_nf
  have mirror (x) : cos (-x - turns * (π / 2)) = (-1) ^ turns * cos (x - turns * (π / 2)) := by
    rw [← cos_add_nat_mul_pi, ← cos_neg]
    --> ⊢ cos (-(-x - ↑turns * (π / 2))) = cos (x - ↑turns * (π / 2) + ↑turns * π)
    ring_nf
  have wave (n : ℕ) :
      cos (n * θ - turns * (π / 2)) = (-1) ^ (turns / 2) * harmonic θ (2 * n + turns % 2) := by
    rw [harmonic, ← cos_sub_nat_mul_pi, show (2 * n + turns % 2) / 2 = n by omega,
      show (turns : ℝ) = 2 * (turns / 2 : ℕ) + ((2 * n + turns % 2) % 2 : ℕ) by norm_cast; /-> ⊢ turns = 2 * (turns / 2) + (2 * n + turns % 2) % 2 -/ omega]
    --> ⊢ cos (↑n * θ - (2 * ↑(turns / 2) + ↑((2 * n + turns % 2) % 2)) * (π / 2)) = cos (↑n * θ - ↑((2 * n + turns % 2) % 2) * (π / 2) - ↑(turns / 2) * π)
    ring_nf
  -- Pair the term `j` with `d - j`. The middle one, if there is one, is its own partner.
  rw [← sum_fiberwise_of_maps_to (g := fun j => min j (d - j)) (t := range (d / 2 + 1)) (by grind)]
  --> ⊢ ∑ j ∈ range (d / 2 + 1), ∑ i ∈ range (d + 1) with min i (d - i) = j, a i * cos ((2 * ↑i - ↑d) * θ - ↑l * (π / 2)) = …
  refine sum_congr rfl fun j hj => ?_
  --> j : ℕ;  hj : j ∈ range (d / 2 + 1)
  --> ⊢ ∑ i ∈ range (d + 1) with min i (d - i) = j, a i * cos ((2 * ↑i - ↑d) * θ - ↑l * (π / 2)) = (-1) ^ (turns / 2) * (a (d - j) + if 2 * j = d then 0 else (-1) ^ turns * a j) * harmonic θ (2 * (d - 2 * j) + turns % 2)
  replace hj : 2 * j ≤ d := by grind
  have up : (2 * (d - j : ℕ) - d : ℝ) = (d - 2 * j : ℕ) := sub_eq_of_eq_add (by norm_cast; /-> ⊢ 2 * (d - j) = d - 2 * j + d -/ omega)
  have down : (2 * j - d : ℝ) = -(d - 2 * j : ℕ) := by simp [hj]
  split_ifs
  --> h✝ : 2 * j = d  ⊢ … = (-1) ^ (turns / 2) * (a (d - j) + 0) * …
  · rw [sum_eq_single_of_mem (d - j) (by grind) (by grind), up, turn, wave]
    --> ⊢ a (d - j) * ((-1) ^ (turns / 2) * …) = (-1) ^ (turns / 2) * (a (d - j) + 0) * harmonic θ (2 * (d - 2 * j) + turns % 2)
    ring
  --> h✝ : ¬2 * j = d  ⊢ … = (-1) ^ (turns / 2) * (a (d - j) + (-1) ^ turns * a j) * …
  · rw [sum_eq_add_of_mem (d - j) j (by grind) (by grind) (by omega) (by grind), up, down, turn,
      turn, neg_mul, mirror, wave]
    --> ⊢ a (d - j) * ((-1) ^ (turns / 2) * …) + a j * ((-1) ^ turns * ((-1) ^ (turns / 2) * harmonic θ (2 * (d - 2 * j) + turns % 2))) = (-1) ^ (turns / 2) * (a (d - j) + (-1) ^ turns * a j) * harmonic θ (2 * (d - 2 * j) + turns % 2)
    ring

end Jellium.Calculus

end Calculus.Profile

section Calculus.Jacobi

/-! # Kernels whose derivatives have three terms

Stereographic projection takes the plane to a sphere, and the kernels `z ^ l * c ^ (2 * m + 1)`
times a Jacobi polynomial in `c ^ 2` to spherical harmonics with spin. A derivative acts on these as
a vector does, so it changes their angular momentum by at most one. The same holds for `c ^ 2`.

Our proof is elementary. The coefficient of `z ^ l * c ^ (2 * p + 1)` has one factor that depends on
the highest `p`, which we call the *top*, and another that depends on the lowest. For three adjacent
tops, the first factors differ only by quadratics in `p`, and these span all quadratics. -/

open Finset Nat

namespace Jellium.Calculus

open Ground Obs

variable {t l l' m m' N p : ℕ}

/-- The reciprocal of a factorial, extended by zero to the negative integers. -/
noncomputable def invFactorial : ℤ → ℝ
  | (k : ℕ) => (k ! : ℝ)⁻¹
  | _ => 0

theorem invFactorial_of_neg : ∀ {k : ℤ}, k < 0 → invFactorial k = 0
  | .negSucc _, _ => rfl

theorem invFactorial_pred {j : ℤ} (k : ℤ) (h : j + 1 = k := by omega) :
    invFactorial j = k * invFactorial k := by
  subst h
  --> ⊢ invFactorial j = ↑(j + 1) * invFactorial (j + 1)
  rcases j with j | _ | j
  --> j : ℕ  ⊢ invFactorial (Int.ofNat j) = ↑(Int.ofNat j + 1) * invFactorial (Int.ofNat j + 1)
  · exact show (j ! : ℝ)⁻¹ = _ * ((j + 1)! : ℝ)⁻¹ by simp [factorial]; /-> ⊢ (↑j !)⁻¹ = (↑j + 1) * ((↑j !)⁻¹ * (↑j + 1)⁻¹) -/ field
  --> ⊢ invFactorial (Int.negSucc 0) = ↑(Int.negSucc 0 + 1) * invFactorial (Int.negSucc 0 + 1)
  all_goals simp [invFactorial_of_neg, show Int.negSucc (_ + 1) + 1 = Int.negSucc _ from rfl]

/-- The factor that vanishes above `N`. -/
noncomputable def topFactor (N p : ℕ) : ℝ := (-1) ^ (N + p) * (N + p - 1)! * invFactorial (N - p)

/-- The factor that vanishes below `m`. -/
noncomputable def lowFactor (l m p : ℕ) : ℝ := invFactorial (p - m) * invFactorial (p + m - l - 1)

theorem lowFactor_eq_zero (h : p < m) : lowFactor l m p = 0 := by
  rw [lowFactor, invFactorial_of_neg (by omega), zero_mul]

/-- Raising the spin multiplies the lower factor by a linear function of `p`. -/
theorem lowFactor_raise (h : m' = m ∨ m' = m + 1) :
    lowFactor (l + 1) m' p = lowFactor l m p * (p - if m' = m then (l - m + 1 : ℝ) else m) := by
  rcases h with rfl | rfl <;> unfold lowFactor
  --> ⊢ invFactorial (↑p - ↑m') * invFactorial (↑p + ↑m' - ↑(l + 1) - 1) = invFactorial (↑p - ↑m') * invFactorial (↑p + ↑m' - ↑l - 1) * (↑p - if m' = m' then ↑l - ↑m' + 1 else ↑m')
  · rw [invFactorial_pred (j := p + m' - (l + 1 : ℕ) - 1) (p + m' - l - 1), ite_eq_left rfl]
    --> ⊢ invFactorial (↑p - ↑m') * (↑(↑p + ↑m' - ↑l - 1) * invFactorial (↑p + ↑m' - ↑l - 1)) = … * (↑p - (↑l - ↑m' + 1))
    push_cast
    --> ⊢ invFactorial (↑p - ↑m') * ((↑p + ↑m' - ↑l - 1) * invFactorial (↑p + ↑m' - ↑l - 1)) = …
    ring
  --> ⊢ invFactorial (↑p - ↑(m + 1)) * invFactorial (↑p + ↑(m + 1) - ↑(l + 1) - 1) = invFactorial (↑p - ↑m) * invFactorial (↑p + ↑m - ↑l - 1) * (↑p - if m + 1 = m then ↑l - ↑m + 1 else ↑m)
  · rw [invFactorial_pred (p - m), ite_eq_right (by omega)]
    --> ⊢ ↑(↑p - ↑m) * invFactorial (↑p - ↑m) * … = … * (↑p - ↑m)
    push_cast
    --> ⊢ (↑p - ↑m) * invFactorial (↑p - ↑m) * invFactorial (↑p + (↑m + 1) - (↑l + 1) - 1) = …
    ring_nf

/-- The kernel `z ^ l * c ^ (2 * p + 1)`, or its conjugate if `t` is odd. -/
noncomputable def pole (t l p : ℕ) : Kernel := radix ^ (2 * (2 * p + 1 - l)) * arrow t ^ l

/-- The Jacobi kernel with the powers `m ≤ p ≤ N`. -/
noncomputable def jacobi (t l m N : ℕ) : Kernel :=
  ∑ p ∈ range (N + 1), (topFactor N p * lowFactor l m p) • pole t l p

theorem jacobi_eq_zero (h : N < m) : jacobi t l m N = 0 :=
  sum_eq_zero fun p hp => by rw [lowFactor_eq_zero (by grind), mul_zero, zero_smul]

/-- The first kernel of a family is a single pole. -/
theorem jacobi_self (h : l < m) :
    jacobi t l m m = ((2 * m - 1)! / (2 * m - 1 - l)! : ℝ) • pole t l m := by
  rw [jacobi, sum_range_succ, sum_eq_zero (by simp +contextual [lowFactor_eq_zero]), topFactor,
    lowFactor, show (m + m - l - 1 : ℤ) = (2 * m - 1 - l : ℕ) by omega]
  --> ⊢ 0 + ((-1) ^ (m + m) * ↑(m + m - 1)! * invFactorial (↑m - ↑m) * (invFactorial (↑m - ↑m) * invFactorial ↑(2 * m - 1 - l))) • pole t l m = …
  simp [invFactorial, ← two_mul, div_eq_mul_inv]

/-- The weight of the top `N - 1 + i` in the quadratic `(a * p + b) * (p - root)`. -/
noncomputable def threeTerm (a b root N : ℝ) (i : ℕ) : ℝ :=
  let low := (a * (1 - N) + b) * (1 - N - root) / (2 * N * (2 * N - 1))
  let high := (a * (1 + N) + b) * (1 + N - root) / (2 * N * (2 * N + 1))
  if i = 0 then low else if i = 1 then a - low - high else high

/-- The factors of three adjacent tops differ only by quadratics in `p`. -/
theorem topFactor_succ (N p : ℕ) : letI T := topFactor (N + 1) p
    topFactor N (p + 1) = T * ((N + 1 - p) * (N - p)) ∧
    topFactor (N + 1) (p + 1) = -T * ((N + 1 + p) * (N + 1 - p)) ∧
    topFactor (N + 2) (p + 1) = T * ((N + 1 + p) * (N + 2 + p)) := by
  simp only [topFactor, invFactorial_pred (j := N - (p + 1 : ℕ)) ((N + 1 : ℕ) - (p + 1 : ℕ)),
    invFactorial_pred (j := (N + 1 : ℕ) - (p + 1 : ℕ)) ((N + 1 : ℕ) - p), ← add_assoc,
    show ((N + 2 : ℕ) - (p + 1 : ℕ) : ℤ) = (N + 1 : ℕ) - p by omega, add_right_comm N _ p,
    Nat.add_sub_cancel, factorial_succ]
  push_cast
  exact ⟨by ring, by ring, by ring⟩

/-- An operator that takes each pole to two gives three Jacobi kernels, if a quadratic comes out. -/
theorem jacobi_three_terms (L : Kernel →ₗ[ℂ] Kernel) (pos : 0 < m ∧ 0 < m' ∧ 0 < N) (α β : ℝ → ℝ)
    (acts : ∀ p ≥ m, L (pole t l p) = α p • pole t l' p + β p • pole t l' (p + 1)) {a b root : ℝ}
    (quadratic : ∀ p : ℕ, lowFactor l m p *
      (β (p - 1) * ((p - m) * (p + m - l - 1)) - α p * (N ^ 2 - (p - 1) ^ 2)) =
        lowFactor l' m' p * ((a * p + b) * (p - root))) :
    L (jacobi t l m N) = ∑ i ∈ range 3, threeTerm a b root N i • jacobi t l' m' (N - 1 + i) := by
  obtain ⟨N, rfl⟩ := exists_eq_add_one.2 pos.2.2
  -- Write every sum over the same range, and compare the coefficients of each pole.
  --> pos : 0 < m ∧ 0 < m' ∧ 0 < N + 1
  --> quadratic : ∀ (p : ℕ), lowFactor l m p * (… - α ↑p * (↑(N + 1) ^ 2 - (↑p - 1) ^ 2)) = …
  --> ⊢ L (jacobi t l m (N + 1)) = ∑ i ∈ range 3, threeTerm a b root (↑(N + 1)) i • jacobi t l' m' (N + 1 - 1 + i)
  have shift {l m M} (pos : 0 < m) (le : M ≤ N + 2) (K : ℕ → Kernel) :
      ∑ p ∈ range (M + 1), (topFactor M p * lowFactor l m p) • K p =
        ∑ p ∈ range (N + 2), (topFactor M (p + 1) * lowFactor l m (p + 1)) • K (p + 1) := by
    rw [sum_range_succ', lowFactor_eq_zero pos, mul_zero, zero_smul, add_zero]
    --> ⊢ ∑ k ∈ range M, (topFactor M (k + 1) * lowFactor l m (k + 1)) • K (k + 1) = …
    exact (eventually_constant_sum (fun p hp => by
      --> p : ℕ;  hp : p ≥ M  ⊢ (topFactor M (p + 1) * lowFactor l m (p + 1)) • K (p + 1) = 0
      rw [topFactor, invFactorial_of_neg (by omega)]; simp) le).symm
  have each (c : ℝ) (p) : L ((c * lowFactor l m p) • pole t l p) =
      (c * lowFactor l m p) • (α p • pole t l' p + β p • pole t l' (p + 1)) := by
    rcases lt_or_ge p m with h | h <;> simp [lowFactor_eq_zero, acts, h]
  simp only [sum_range_succ _ 2, sum_range_succ _ 1, sum_range_one, jacobi, map_sum, each, smul_add,
    sum_add_distrib, Nat.add_sub_cancel, add_zero]
  rw [shift pos.1 (by omega), shift pos.2.1 (by omega), shift pos.2.1 (by omega),
    shift pos.2.1 le_rfl]
  simp only [smul_sum, ← sum_add_distrib, smul_smul, ← add_smul]
  congr! 2 with p
  -- Once their common factors are taken out, that is an identity between rational functions.
  --> p : ℕ;  a✝ : p ∈ range (N + 2)
  --> ⊢ topFactor (N + 1) (p + 1) * lowFactor l m (p + 1) * α ↑(p + 1) + topFactor (N + 1) p * lowFactor l m p * β ↑p = threeTerm a b root (↑(N + 1)) 0 * (topFactor N (p + 1) * lowFactor l' m' (p + 1)) + threeTerm a b root (↑(N + 1)) 1 * (topFactor (N + 1) (p + 1) * lowFactor l' m' (p + 1)) + threeTerm a b root (↑(N + 1)) 2 * (topFactor (N + 2) (p + 1) * lowFactor l' m' (p + 1))
  have low : lowFactor l m p = lowFactor l m (p + 1) * ((p + 1 - m) * (p + m - l)) := by
    rw [lowFactor, lowFactor, invFactorial_pred ((p + 1 : ℕ) - m),
      invFactorial_pred (j := p + m - l - 1) ((p + 1 : ℕ) + m - l - 1)]
    --> ⊢ ↑(↑(p + 1) - ↑m) * invFactorial (↑(p + 1) - ↑m) * (↑(↑(p + 1) + ↑m - ↑l - 1) * invFactorial (↑(p + 1) + ↑m - ↑l - 1)) = invFactorial (↑(p + 1) - ↑m) * invFactorial (↑(p + 1) + ↑m - ↑l - 1) * ((↑p + 1 - ↑m) * (↑p + ↑m - ↑l))
    push_cast
    --> ⊢ (↑p + 1 - ↑m) * invFactorial (↑p + 1 - ↑m) * ((↑p + 1 + ↑m - ↑l - 1) * invFactorial (↑p + 1 + ↑m - ↑l - 1)) = invFactorial (↑p + 1 - ↑m) * invFactorial (↑p + 1 + ↑m - ↑l - 1) * ((↑p + 1 - ↑m) * (↑p + ↑m - ↑l))
    ring
  have key := quadratic (p + 1)
  --> key : lowFactor l m (p + 1) * (β (↑(p + 1) - 1) * ((↑(p + 1) - ↑m) * (↑(p + 1) + ↑m - ↑l - 1)) - α ↑(p + 1) * (↑(N + 1) ^ 2 - (↑(p + 1) - 1) ^ 2)) = lowFactor l' m' (p + 1) * ((a * ↑(p + 1) + b) * (↑(p + 1) - root))
  simp only [topFactor_succ N p, low, threeTerm]
  push_cast [add_sub_cancel_right, show 2 * (N + 1 : ℝ) - 1 = 2 * N + 1 by ring] at key ⊢
  --> key : lowFactor l m (p + 1) * (β ↑p * ((↑p + 1 - ↑m) * (↑p + 1 + ↑m - ↑l - 1)) - α (↑p + 1) * ((↑N + 1) ^ 2 - ↑p ^ 2)) = lowFactor l' m' (p + 1) * ((a * (↑p + 1) + b) * (↑p + 1 - root))
  --> ⊢ (long)
  linear_combination (norm := (field_simp; ring1)) topFactor (N + 1) p * key

/-- The usual recurrence of orthogonal polynomials, for multiplication by `c ^ 2`. -/
theorem radix_mul_jacobi (h : l < m) (pos : 0 < N) : radix ^ 4 * jacobi t l m N =
    ∑ i ∈ range 3, threeTerm 1 (-m) (l - m + 1) N i • jacobi t l m (N - 1 + i) := by
  refine jacobi_three_terms (.mulLeft ℂ _) (by omega) (fun _ => 0) (fun _ => 1) (fun p hp => ?_)
    fun p => by ring
  --> p : ℕ;  hp : p ≥ m
  --> ⊢ (LinearMap.mulLeft ℂ (radix ^ 4)) (pole t l p) = 0 • pole t l p + 1 • pole t l (p + 1)
  simp only [LinearMap.mulLeft_apply, zero_smul, zero_add, one_smul, pole, ← mul_assoc, ← pow_add]
  --> ⊢ radix ^ (4 + 2 * (2 * p + 1 - l)) * arrow t ^ l = radix ^ (2 * (2 * (p + 1) + 1 - l)) * arrow t ^ l
  congr 2
  --> ⊢ 4 + 2 * (2 * p + 1 - l) = 2 * (2 * (p + 1) + 1 - l)
  omega

/-- **The derivative that raises the spin.** -/
theorem ladder_jacobi_raise (h : l < m) (step : m' = m ∨ m' = m + 1) (pos : 0 < N) :
    ladder t (jacobi t l m N) = ∑ i ∈ range 3,
      threeTerm (-2) 1 (if m' = m then m else l - m + 1) N i • jacobi t (l + 1) m' (N - 1 + i) := by
  refine jacobi_three_terms (ladder t).toLinearMap (by omega) (fun _ => 0) (fun p => -(2 * p + 1))
    (fun p hp => (ladder_radix_pow_mul ..).trans ?_) fun p => ?_
  --> p : ℕ;  hp : p ≥ m
  --> ⊢ -(↑(2 * (2 * p + 1 - l)) / 2 + ↑l) • (radix ^ (2 * (2 * p + 1 - l) + 2) * arrow t ^ (l + 1)) = 0 • pole t (l + 1) p + -(2 * ↑p + 1) • pole t (l + 1) (p + 1)
  · rw [zero_smul, zero_add, ← Complex.coe_smul, pole]
    --> ⊢ … = ↑(-(2 * ↑p + 1)) • (radix ^ (2 * (2 * (p + 1) + 1 - (l + 1))) * arrow t ^ (l + 1))
    congr 1
    --> ⊢ -(↑(2 * (2 * p + 1 - l)) / 2 + ↑l) = ↑(-(2 * ↑p + 1))
    · simp [show l ≤ 2 * p + 1 by omega]
    --> ⊢ radix ^ (2 * (2 * p + 1 - l) + 2) * arrow t ^ (l + 1) = … * arrow t ^ (l + 1)
    · congr 2
      --> ⊢ 2 * (2 * p + 1 - l) + 2 = 2 * (2 * (p + 1) + 1 - (l + 1))
      omega
  --> p : ℕ
  --> ⊢ lowFactor l m p * (-(2 * (↑p - 1) + 1) * ((↑p - ↑m) * (↑p + ↑m - ↑l - 1)) - 0 * (↑N ^ 2 - (↑p - 1) ^ 2)) = lowFactor (l + 1) m' p * ((-2 * ↑p + 1) * (↑p - if m' = m then ↑m else ↑l - ↑m + 1))
  · rw [lowFactor_raise step]
    --> ⊢ … = lowFactor l m p * (↑p - if m' = m then ↑l - ↑m + 1 else ↑m) * …
    split_ifs <;> ring

/-- **The derivative that lowers the spin.** -/
theorem ladder_jacobi_lower (ht : t < 2) (h : l < m') (step : m = m' ∨ m = m' + 1) (pos : 0 < N) :
    letI other : ℝ := l + 1 - m + 1
    ladder (1 - t) (jacobi t (l + 1) m N) = ∑ i ∈ range 3,
      threeTerm (2 * N ^ 2 - 3 * (l + 1) + 1 + 2 * m * other)
        ((1 - 2 * (l + 1)) * (N ^ 2 - 1) - m * other) ((if m' = m then other else m) - 1) N i •
          jacobi t l m' (N - 1 + i) := by
  refine jacobi_three_terms (ladder _).toLinearMap (by omega) (2 * l + 1 - 2 * ·) (2 * · + 1)
    (fun p hp => Obs.ext fun r => ?_) fun p => ?_
  --> p : ℕ;  hp : p ≥ m;  r : Point 2
  --> ⊢ (↑(ladder (1 - t)) (pole t (l + 1) p)) r = ((2 * ↑l + 1 - 2 * ↑p) • pole t l p + (2 * ↑p + 1) • pole t l (p + 1)) r
  · obtain ⟨e, he⟩ : ∃ e, 2 * p = l + e := ⟨2 * p - l, by omega⟩
    have sphere := arrow_mul_arrow r
    --> sphere : (arrow 0) r * (arrow 1) r = 1 - (radix r ^ 2) ^ 2
    have slope := ladder_radix_pow_mul (1 - t) (2 * e) 0
    --> slope : (ladder (1 - t)) (radix ^ (2 * e) * arrow (1 - t) ^ 0) = -(↑(2 * e) / 2 + ↑0) • (radix ^ (2 * e + 2) * arrow (1 - t) ^ (0 + 1))
    rw [pow_zero, mul_one] at slope
    --> slope : (ladder (1 - t)) (radix ^ (2 * e)) = -(↑(2 * e) / 2 + ↑0) • (radix ^ (2 * e + 2) * arrow (1 - t) ^ (0 + 1))
    rw [pole, pole, pole, show 2 * p + 1 - (l + 1) = e by omega,
      show 2 * p + 1 - l = e + 1 by omega, show 2 * (p + 1) + 1 - l = e + 3 by omega,
      show (2 * p : ℝ) = l + e from mod_cast he, Derivation.coeFn_coe, Derivation.leibniz, slope,
      Derivation.leibniz_pow, ← Nat.cast_smul_eq_nsmul ℂ]
    --> ⊢ (radix ^ (2 * e) • ↑(l + 1) • arrow t ^ (l + 1 - 1) • (ladder (1 - t)) (arrow t) + arrow t ^ (l + 1) • -(↑(2 * e) / 2 + ↑0) • (radix ^ (2 * e + 2) * arrow (1 - t) ^ (0 + 1))) r = ((2 * ↑l + 1 - (↑l + ↑e)) • (radix ^ (2 * (e + 1)) * arrow t ^ l) + (↑l + ↑e + 1) • (radix ^ (2 * (e + 3)) * arrow t ^ l)) r
    obtain rfl | rfl : t = 0 ∨ t = 1 := by omega
    --> ⊢ (radix ^ (2 * e) • ↑(l + 1) • arrow 0 ^ (l + 1 - 1) • (ladder (1 - 0)) (arrow 0) + arrow 0 ^ (l + 1) • -(↑(2 * e) / 2 + ↑0) • (radix ^ (2 * e + 2) * arrow (1 - 0) ^ (0 + 1))) r = ((2 * ↑l + 1 - (↑l + ↑e)) • (radix ^ (2 * (e + 1)) * arrow 0 ^ l) + (↑l + ↑e + 1) • (radix ^ (2 * (e + 3)) * arrow 0 ^ l)) r
    all_goals simp [ladder_arrow]
    --> ⊢ (↑l + 1) * (radix r ^ (2 * e) * ((arrow 0) r ^ l * (radix r ^ 2 * (1 + 1 - (arrow 1) r * (arrow 0) r)))) + -(↑e * ((arrow 0) r ^ (l + 1) * (radix r ^ (2 * e + 2) * (arrow 1) r))) = (2 * ↑l + 1 - (↑l + ↑e)) * (radix r ^ (2 * (e + 1)) * (arrow 0) r ^ l) + (↑l + ↑e + 1) * (radix r ^ (2 * (e + 3)) * (arrow 0) r ^ l)
    · linear_combination -(l + e + 1) * radix r ^ (2 * e + 2) * arrow 0 r ^ l * sphere
    --> ht : 1 < 2
    --> slope : (ladder (1 - 1)) (radix ^ (2 * e)) = -(↑(2 * e) / 2 + ↑0) • (radix ^ (2 * e + 2) * arrow (1 - 1) ^ (0 + 1))
    --> ⊢ (↑l + 1) * (radix r ^ (2 * e) * ((arrow 1) r ^ l * (radix r ^ 2 * (1 + 1 - (arrow 0) r * (arrow 1) r)))) + -(↑e * ((arrow 1) r ^ (l + 1) * (radix r ^ (2 * e + 2) * (arrow 0) r))) = (2 * ↑l + 1 - (↑l + ↑e)) * (radix r ^ (2 * (e + 1)) * (arrow 1) r ^ l) + (↑l + ↑e + 1) * (radix r ^ (2 * (e + 3)) * (arrow 1) r ^ l)
    · linear_combination -(l + e + 1) * radix r ^ (2 * e + 2) * arrow 1 r ^ l * sphere
  --> p : ℕ
  --> ⊢ lowFactor (l + 1) m p * ((2 * (↑p - 1) + 1) * ((↑p - ↑m) * (↑p + ↑m - ↑(l + 1) - 1)) - (2 * ↑l + 1 - 2 * ↑p) * (↑N ^ 2 - (↑p - 1) ^ 2)) = lowFactor l m' p * ((… * ↑p + …) * (↑p - …))
  · rw [lowFactor_raise step]
    --> ⊢ lowFactor l m' p * (↑p - if m = m' then ↑l - ↑m' + 1 else ↑m') * … = …
    rcases step with rfl | rfl <;> simp [-mul_eq_mul_left_iff] <;> ring

theorem star_jacobi : star (jacobi 0 l m N) = jacobi 1 l m N := by
  simp [jacobi, pole, star_radix, star_arrow]

theorem pole_eq_monomial : pole 0 l p = monomial (2 * (2 * p + 1 - l)) l 0 := (mul_one _).symm

/-- A Jacobi kernel is algebraic. Its lowest power fixes its decay, and its highest its degree. -/
theorem jacobi_mem (h : l < m) :
    jacobi 0 l m N ∈ algebraic l (2 * (2 * m + 1 - l)) (4 * N + 2) := by
  refine sum_mem fun p hp => ?_
  --> p : ℕ;  hp : p ∈ range (N + 1)
  --> ⊢ (topFactor N p * lowFactor l m p) • pole 0 l p ∈ algebraic (↑l) (2 * (2 * m + 1 - l)) (4 * N + 2)
  rcases lt_or_ge p m with low | high
  --> low : p < m
  · simp [lowFactor_eq_zero low]
  --> high : m ≤ p
  · exact Submodule.smul_mem _ _ (pole_eq_monomial ▸ monomial_mem (by grind))

end Jellium.Calculus

end Calculus.Jacobi

section Triangle.Ellipse

/-! # Bernstein's ellipses

How well polynomials approximate a function on `[-1, 1]` depends on its size on ellipses with the
foci `-1` and `1`. Here are the rules with which we continue a composite function to such an
ellipse, and bound it there. -/

open Complex Set
open scoped ComplexConjugate Real Topology

namespace Jellium.Triangle

/-- The filled ellipse of depth `τ`. -/
def ellipse (τ : ℝ) : Set ℂ := {z | ‖1 - z‖ + ‖1 + z‖ ≤ 2 * Real.cosh τ}

variable {τ M M' x : ℝ} {z : ℂ}

theorem mem_ellipse : z ∈ ellipse τ ↔ ‖1 - z‖ + ‖1 + z‖ ≤ 2 * Real.cosh τ := .rfl

theorem cos_parts (z : ℂ) : (cos z).re = Real.cos z.re * Real.cosh z.im ∧
    (cos z).im = -(Real.sin z.re * Real.sinh z.im) := by
  rw [z.cos_eq]
  simp [cos_ofReal_re, sin_ofReal_re, sinh_ofReal_re]

theorem norm_sub_cos_add (z : ℂ) : ‖1 - cos z‖ + ‖1 + cos z‖ = 2 * Real.cosh z.im := by
  -- The distances from the foci are `cosh z.im ± cos z.re`.
  have each (s : ℝ) (hs : s ^ 2 = 1) : ‖1 + s * cos z‖ = Real.cosh z.im + s * Real.cos z.re := by
    rw [← sq_eq_sq₀ (norm_nonneg _), Complex.sq_norm]
    --> ⊢ normSq (1 + ↑s * cos z) = (Real.cosh z.im + s * Real.cos z.re) ^ 2
    · simp [normSq_apply, cos_parts]
      --> ⊢ (1 + s * (Real.cos z.re * Real.cosh z.im)) * (1 + s * (Real.cos z.re * Real.cosh z.im)) + s * (Real.sin z.re * Real.sinh z.im) * (s * (Real.sin z.re * Real.sinh z.im)) = …
      grind [Real.sin_sq z.re, Real.cosh_sq z.im]
    --> ⊢ 0 ≤ Real.cosh z.im + s * Real.cos z.re
    · linarith [sq_nonneg (s + Real.cos z.re), Real.cos_sq_le_one z.re, Real.one_le_cosh z.im]
  obtain ⟨left, right⟩ := And.intro (each _ neg_one_sq) (each _ (one_pow 2))
  --> left : ‖1 + ↑(-1) * cos z‖ = Real.cosh z.im + -1 * Real.cos z.re
  --> right : ‖1 + ↑1 * cos z‖ = Real.cosh z.im + 1 * Real.cos z.re
  push_cast [neg_one_mul, one_mul, ← sub_eq_add_neg] at left right
  --> left : ‖1 - cos z‖ = Real.cosh z.im - Real.cos z.re
  --> right : ‖1 + cos z‖ = Real.cosh z.im + Real.cos z.re
  linarith

/-- The cosine maps strips to ellipses. -/
theorem cos_mem_ellipse : cos z ∈ ellipse τ ↔ |z.im| ≤ |τ| := by
  simp [mem_ellipse, norm_sub_cos_add]

theorem ofReal_mem_ellipse (hx : x ∈ Icc (-1) 1) : (x : ℂ) ∈ ellipse τ := by
  rw [← Real.cos_arccos hx.1 hx.2, ofReal_cos, cos_mem_ellipse]
  --> ⊢ |(↑(Real.arccos x)).im| ≤ |τ|
  simp

theorem norm_le_of_mem_ellipse (hz : z ∈ ellipse τ) : ‖z‖ ≤ Real.cosh τ := by
  have := norm_sub_le (1 + z) (1 - z)
  --> this : ‖1 + z - (1 - z)‖ ≤ ‖1 + z‖ + ‖1 - z‖
  rw [show 1 + z - (1 - z) = 2 * z by ring, norm_mul, Complex.norm_two] at this
  --> this : 2 * ‖z‖ ≤ ‖1 + z‖ + ‖1 - z‖
  linarith [mem_ellipse.1 hz]

/-- Chebyshev's polynomials multiply the depth by their degree. -/
theorem chebyshev_mem_ellipse (hz : z ∈ ellipse τ) (k : ℕ) :
    (Polynomial.Chebyshev.T ℂ k).eval z ∈ ellipse (k * τ) := by
  obtain ⟨z, rfl⟩ := cos_surjective z
  --> hz : cos z ∈ ellipse τ  ⊢ Polynomial.eval (cos z) (Polynomial.Chebyshev.T ℂ ↑k) ∈ ellipse (↑k * τ)
  rw [Polynomial.Chebyshev.T_complex_cos, cos_mem_ellipse]
  --> ⊢ |(↑↑k * z).im| ≤ |↑k * τ|
  simpa using mul_le_mul_of_nonneg_left (cos_mem_ellipse.1 hz) k.cast_nonneg

/-- The equation of an ellipse. -/
theorem mem_ellipse_of_sq (wide : 1 < Real.cosh τ)
    (h : z.re ^ 2 / Real.cosh τ ^ 2 + z.im ^ 2 / (Real.cosh τ ^ 2 - 1) < 1) : z ∈ ellipse τ := by
  obtain ⟨z, rfl⟩ := cos_surjective z
  --> h : (cos z).re ^ 2 / Real.cosh τ ^ 2 + (cos z).im ^ 2 / (Real.cosh τ ^ 2 - 1) < 1
  --> ⊢ cos z ∈ ellipse τ
  rw [cos_mem_ellipse, ← Real.cosh_le_cosh]
  --> ⊢ Real.cosh z.im ≤ Real.cosh τ
  contrapose! h
  --> h : Real.cosh τ < Real.cosh z.im
  --> ⊢ 1 ≤ (cos z).re ^ 2 / Real.cosh τ ^ 2 + (cos z).im ^ 2 / (Real.cosh τ ^ 2 - 1)
  have pos : 0 < Real.cosh τ ^ 2 - 1 := by nlinarith
  simp only [cos_parts, neg_sq, mul_pow, Real.sinh_sq]
  --> ⊢ 1 ≤ Real.cos z.re ^ 2 * Real.cosh z.im ^ 2 / Real.cosh τ ^ 2 + Real.sin z.re ^ 2 * (Real.cosh z.im ^ 2 - 1) / (Real.cosh τ ^ 2 - 1)
  grw [← h]
  --> ⊢ 1 ≤ Real.cos z.re ^ 2 * Real.cosh τ ^ 2 / Real.cosh τ ^ 2 + Real.sin z.re ^ 2 * (Real.cosh τ ^ 2 - 1) / (Real.cosh τ ^ 2 - 1)
  simp [pos.ne', (Real.cosh_pos τ).ne']

/-- If `(z + 1 / z) / 2` lies in an ellipse, its depth bounds the size of `z` from both sides. -/
theorem abs_log_norm_le {w : ℂ} (one : z * w = 1) (h : (z + w) / 2 ∈ ellipse τ) :
    |Real.log ‖z‖| ≤ |τ| := by
  rwa [← log_re, ← mul_I_im, ← cos_mem_ellipse, cos_mul_I, cosh, exp_neg,
    exp_log (left_ne_zero_of_mul_eq_one one), inv_eq_of_mul_eq_one_right one]

/-! ## The rim -/

/-- A point on the rim of an ellipse. -/
noncomputable def rim (τ α : ℝ) : ℂ := cos (α + τ * I)

theorem rim_mem (τ α : ℝ) : rim τ α ∈ ellipse τ := cos_mem_ellipse.2 (by simp)

/-- The angles of arc `k` out of `n`. -/
def arc (n k : ℕ) : Set ℝ := Icc (k * (2 * π / n)) ((k + 1 : ℕ) * (2 * π / n))

theorem exists_mem_Icc_succ (a : ℕ → ℝ) {n : ℕ} (hn : 0 < n) (mem : x ∈ Icc (a 0) (a n)) :
    ∃ k < n, x ∈ Icc (a k) (a (k + 1)) := by
  induction n with grind

/-- The maximum principle. -/
theorem re_pos_of_arcs {g : ℂ → ℂ} {n : ℕ} (hn : 0 < n)
    (h : ∀ k < n, ∀ α ∈ arc n k, 0 < (g (rim τ α)).re) (hg : ∀ z ∈ ellipse τ, AnalyticAt ℂ g z) :
    ∀ z ∈ ellipse τ, 0 < (g z).re := fun z hz => by
  --> ⊢ 0 < (g z).re
  have closed : IsClosed (ellipse τ) := isClosed_le (by fun_prop) (by fun_prop)
  obtain ⟨w, edge, most⟩ := exists_mem_frontier_isMaxOn_norm (f := fun z => exp (-g z))
    (isBounded_iff_forall_norm_le.2 ⟨_, fun _ => norm_le_of_mem_ellipse⟩) ⟨z, hz⟩ <|
    DifferentiableOn.diffContOnCl fun z hz =>
      (hg z (closed.closure_subset hz)).neg.cexp.differentiableWithinAt
  --> w : ℂ;  edge : w ∈ frontier (ellipse τ)
  --> most : IsMaxOn (norm ∘ fun z => cexp (-g z)) (closure (ellipse τ)) w
  refine lt_of_lt_of_le (b := (g w).re) ?_ (by simpa [norm_exp] using most (subset_closure hz))
  --> ⊢ 0 < (g w).re
  obtain ⟨α, rfl⟩ : ∃ α, rim τ α = w := by
    obtain ⟨w, rfl⟩ := cos_surjective w
    --> edge : cos w ∈ frontier (ellipse τ)
    --> most : IsMaxOn (norm ∘ fun z => cexp (-g z)) (closure (ellipse τ)) (cos w)  ⊢ ∃ α, rim τ α = cos w
    have eq : |τ| = |w.im| := by
      simpa [norm_sub_cos_add, le_antisymm_iff] using
        (frontier_le_subset_eq (by fun_prop) (by fun_prop) edge).symm
    obtain rfl | rfl := abs_eq_abs.1 eq
    --> h : ∀ k < n, ∀ α ∈ arc n k, 0 < (g (rim w.im α)).re;  hg : ∀ z ∈ ellipse w.im, AnalyticAt ℂ g z
    --> hz : z ∈ ellipse w.im;  closed : IsClosed (ellipse w.im);  edge : cos w ∈ frontier (ellipse w.im)
    --> most : IsMaxOn (norm ∘ fun z => cexp (-g z)) (closure (ellipse w.im)) (cos w);  eq : |w.im| = |w.im|
    --> ⊢ ∃ α, rim w.im α = cos w
    exacts [⟨w.re, by simp [rim]⟩, ⟨(-w).re, by rw [rim, ← neg_im, re_add_im, cos_neg]⟩]
  --> ⊢ 0 < (g (rim τ α)).re
  obtain ⟨β, mem, eq⟩ := Function.Periodic.exists_mem_Ico₀ (f := rim τ)
    (fun α => by simp [rim, add_right_comm, cos_add_two_pi]) Real.two_pi_pos α
  --> β : ℝ;  mem : β ∈ Ico 0 (2 * π);  eq : rim τ α = rim τ β
  obtain ⟨k, hk, mem⟩ := exists_mem_Icc_succ (x := β) (· * (2 * π / n)) hn <| by
    --> ⊢ β ∈ Icc (↑0 * (2 * π / ↑n)) (↑n * (2 * π / ↑n))
    simp [mul_div_cancel₀, hn.ne', mem.1, mem.2.le]
  --> k : ℕ;  hk : k < n;  mem : β ∈ Icc (↑k * (2 * π / ↑n)) (↑(k + 1) * (2 * π / ↑n))
  exact eq ▸ h k hk β mem

/-! ## Analytic continuation -/

section

variable {E E' : Type*} [NormedAddCommGroup E] [NormedSpace ℂ E] [NormedAddCommGroup E']
  [NormedSpace ℂ E'] {f : ℝ → E} {k : ℝ → E'} {S : Set E} {T : Set E'}

/-- `f` continues analytically from `[-1, 1]` to the ellipse of depth `τ`, with values in `S`. -/
def Continues (τ : ℝ) (f : ℝ → E) (S : Set E) : Prop :=
  ∃ g : ℂ → E, (∀ x ∈ Icc (-1 : ℝ) 1, g x = f x) ∧ ∀ z ∈ ellipse τ, AnalyticAt ℂ g z ∧ g z ∈ S

theorem continues_const {a : E} (h : a ∈ S) : Continues τ (fun _ => a) S :=
  ⟨fun _ => a, fun _ _ => rfl, fun _ _ => ⟨analyticAt_const, h⟩⟩

theorem Continues.mem (h : Continues τ f S) (hx : x ∈ Icc (-1) 1) : f x ∈ S :=
  have ⟨_, real, hg⟩ := h
  real x hx ▸ (hg _ (ofReal_mem_ellipse hx)).2

/-- Composition with an analytic function. -/
theorem Continues.map (h : Continues τ f S) (F : E → E') (eq : ∀ x ∈ Icc (-1 : ℝ) 1, F (f x) = k x)
    (maps : ∀ z ∈ S, AnalyticAt ℂ F z ∧ F z ∈ T) : Continues τ k T :=
  have ⟨g, real, hg⟩ := h
  ⟨F ∘ g, fun x hx => (congrArg F (real x hx)).trans (eq x hx), fun z hz =>
    (maps _ (hg z hz).2).imp_left (·.comp (hg z hz).1)⟩

theorem Continues.pair (h : Continues τ f S) (h' : Continues τ k T) :
    Continues τ (fun x => (f x, k x)) (S ×ˢ T) :=
  have ⟨g, real, hg⟩ := h
  have ⟨g', real', hg'⟩ := h'
  ⟨fun z => (g z, g' z), fun x hx => by simp only [real x hx, real' x hx], fun z hz =>
    ⟨(hg z hz).1.prod (hg' z hz).1, (hg z hz).2, (hg' z hz).2⟩⟩

end

/-- The continuation of `f` is at most `M`. -/
def Tame (τ : ℝ) (f : ℝ → ℂ) (M : ℝ) : Prop := Continues τ f {z | ‖z‖ ≤ M}

namespace Tame

variable {f f' k : ℝ → ℂ}

theorem congr (h : Tame τ f M) (eq : ∀ x ∈ Icc (-1 : ℝ) 1, f x = k x) (le : M ≤ M') :
    Tame τ k M' :=
  h.map id eq fun _ hz => ⟨analyticAt_id, le_trans hz le⟩

theorem const (z : ℂ) : Tame τ (fun _ => z) ‖z‖ := continues_const (le_refl ‖z‖)

protected theorem id : Tame τ (·) (Real.cosh τ) :=
  ⟨id, fun _ _ => rfl, fun _ hz => ⟨analyticAt_id, norm_le_of_mem_ellipse hz⟩⟩

theorem add (h : Tame τ f M) (h' : Tame τ f' M') : Tame τ (fun x => f x + f' x) (M + M') :=
  (h.pair h').map (fun p => p.1 + p.2) (fun _ _ => rfl) fun _ hp =>
    ⟨analyticAt_fst.add analyticAt_snd, norm_add_le_of_le hp.1 hp.2⟩

theorem mul (h : Tame τ f M) (h' : Tame τ f' M') : Tame τ (fun x => f x * f' x) (M * M') :=
  (h.pair h').map (fun p => p.1 * p.2) (fun _ _ => rfl) fun _ hp =>
    ⟨analyticAt_fst.mul analyticAt_snd, norm_mul_le_of_le hp.1 hp.2⟩

theorem smul (c : ℝ) (h : Tame τ f M) : Tame τ (c * f ·) (|c| * M) := by
  simpa using (const c).mul h

theorem sum {n : ℕ} {F : ℕ → ℝ → ℂ} {B : ℕ → ℝ} (h : ∀ i < n, Tame τ (F i) (B i)) :
    Tame τ (fun x => ∑ i ∈ .range n, F i x) (∑ i ∈ .range n, B i) := by
  induction n with
  --> h : ∀ i < 0, Tame τ (F i) (B i)
  --> ⊢ Tame τ (fun x => ∑ i ∈ Finset.range 0, F i x) (∑ i ∈ Finset.range 0, B i)
  | zero => simpa using const 0
  | succ n ih =>
    --> ih : (∀ i < n, Tame τ (F i) (B i)) → Tame τ (fun x => ∑ i ∈ Finset.range n, F i x) (∑ i ∈ Finset.range n, B i)
    --> h : ∀ i < n + 1, Tame τ (F i) (B i)
    --> ⊢ Tame τ (fun x => ∑ i ∈ Finset.range (n + 1), F i x) (∑ i ∈ Finset.range (n + 1), B i)
    simpa only [Finset.sum_range_succ] using
      (ih fun i hi => h i (by omega)).add (h n n.lt_succ_self)

theorem pow (h : Tame τ f M) (n : ℕ) : Tame τ (fun x => f x ^ n) (M ^ n) := by
  induction n with
  --> ⊢ Tame τ (fun x => f x ^ 0) (M ^ 0)
  | zero => simpa using const 1
  --> ih : Tame τ (fun x => f x ^ n) (M ^ n)  ⊢ Tame τ (fun x => f x ^ (n + 1)) (M ^ (n + 1))
  | succ n ih => exact ih.mul h

/-- The conjugate continues by Schwarz's reflection. -/
theorem star (h : Tame τ f M) : Tame τ (fun x => conj (f x)) M := by
  obtain ⟨g, real, hg⟩ := h
  --> g : ℂ → ℂ;  real : ∀ x ∈ Icc (-1) 1, g ↑x = f x
  --> hg : ∀ z ∈ ellipse τ, AnalyticAt ℂ g z ∧ g z ∈ {z | ‖z‖ ≤ M}
  refine ⟨conj ∘ g ∘ conj, fun x hx => by simp [real x hx], fun z hz => ?_⟩
  --> z : ℂ;  hz : z ∈ ellipse τ
  --> ⊢ AnalyticAt ℂ (⇑(starRingEnd ℂ) ∘ g ∘ ⇑(starRingEnd ℂ)) z ∧ (⇑(starRingEnd ℂ) ∘ g ∘ ⇑(starRingEnd ℂ)) z ∈ {z | ‖z‖ ≤ M}
  obtain ⟨analytic, le⟩ := hg (conj z) <| by
    --> ⊢ (starRingEnd ℂ) z ∈ ellipse τ
    rwa [mem_ellipse, ← map_one conj, ← map_sub, ← map_add, norm_conj, norm_conj]
  --> analytic : AnalyticAt ℂ g ((starRingEnd ℂ) z);  le : g ((starRingEnd ℂ) z) ∈ {z | ‖z‖ ≤ M}
  rw [analyticAt_iff_eventually_differentiableAt] at analytic ⊢
  --> analytic : ∀ᶠ (z : ℂ) in 𝓝 ((starRingEnd ℂ) z), DifferentiableAt ℂ g z
  --> ⊢ (∀ᶠ (z : ℂ) in 𝓝 z, DifferentiableAt ℂ … z) ∧ …
  exact ⟨((continuous_conj.tendsto z).eventually analytic).mono fun _ =>
    differentiableAt_conj_conj_iff.2, (norm_conj _).trans_le le⟩

theorem re (h : Tame τ f M) : Tame τ (fun x => (f x).re) M :=
  ((h.add h.star).mul (const 2⁻¹)).congr (fun _ _ => (re_eq_add_conj _).symm) (by simp; /-> ⊢ (M + M) * 2⁻¹ ≤ M -/ linarith)

end Tame

variable {f k : ℝ → ℝ} {g : ℂ → ℂ} {n : ℕ} {B : ℕ → ℝ}

/-- A power of `1 + f` continues, if `f` stays in a disc of radius below one. -/
theorem Tame.one_add_rpow (h : Tame τ (f ·) x) (lt : x < 1) (p : ℝ)
    (le : ∀ r ∈ Icc (1 - x) (1 + x), r ^ p ≤ M) : Tame τ (fun u => ((1 + f u) ^ p : ℝ)) M := by
  have left {z : ℂ} (hz : ‖z‖ ≤ x) : 1 - x ≤ (1 + z).re := by
    linarith [abs_le.1 (abs_re_le_norm z), add_re 1 z, one_re]
  have pos {z} (hz) := (sub_pos.2 lt).trans_le (@left z hz)
  --> pos : ∀ {z : ℂ}, ‖z‖ ≤ x → 0 < (1 + z).re
  exact h.map (fun z => (1 + z) ^ (p : ℂ))
    (fun u hu => by simp [ofReal_cpow (x := 1 + f u) (pos (h.mem hu)).le]) fun z hz =>
    ⟨.cpow (by fun_prop) analyticAt_const (.inl (pos hz)), (norm_cpow_real ..).trans_le <|
      le _ ⟨(left hz).trans (re_le_norm _), norm_add_le_of_le norm_one.le hz⟩⟩

/-! ## Means around the rim -/

/-- The continuation of `f` has a mean size of at most `M` around the rim. That is often far less
than its largest size, and is all that Chebyshev's coefficients need. -/
def Mild (τ : ℝ) (f : ℝ → ℝ) (M : ℝ) : Prop :=
  ∃ g : ℂ → ℂ, (∀ x ∈ Icc (-1 : ℝ) 1, g x = f x) ∧ AnalyticOnNhd ℂ g (ellipse τ) ∧
    ∫ α in 0..2 * π, ‖g (rim τ α)‖ ≤ 2 * π * M

theorem integrable_rim (h : AnalyticOnNhd ℂ g (ellipse τ)) {a b : ℝ} :
    IntervalIntegrable (fun α => ‖g (rim τ α)‖) MeasureTheory.volume a b :=
  (h.continuousOn.comp_continuous (by unfold rim; fun_prop) (rim_mem τ)).norm.intervalIntegrable ..

theorem mild_of_arcs (hn : 0 < n) (real : ∀ x ∈ Icc (-1 : ℝ) 1, g x = f x)
    (hg : AnalyticOnNhd ℂ g (ellipse τ)) (le : ∀ k < n, ∀ α ∈ arc n k, ‖g (rim τ α)‖ ≤ B k)
    (mean : ∑ k ∈ .range n, B k ≤ n * M) : Mild τ f M := by
  have total := Finset.sum_le_sum fun k hk => intervalIntegral.integral_mono_on (by gcongr; /-> k : ℕ;  hk : k ∈ Finset.range n  ⊢ k ≤ k + 1 -/ simp)
    (integrable_rim hg) intervalIntegrable_const (le k (Finset.mem_range.1 hk))
  --> total : ∑ i ∈ Finset.range n, ∫ (u : ℝ) in ↑i * (2 * π / ↑n)..↑(i + 1) * (2 * π / ↑n), ‖g (rim τ u)‖ ≤ ∑ i ∈ Finset.range n, ∫ (u : ℝ) in ↑i * (2 * π / ↑n)..↑(i + 1) * (2 * π / ↑n), B i
  rw [intervalIntegral.sum_integral_adjacent_intervals (a := (· * (2 * π / n)))
    fun _ _ => integrable_rim hg] at total
  --> total : ∫ (x : ℝ) in ↑0 * (2 * π / ↑n)..↑n * (2 * π / ↑n), ‖g (rim τ x)‖ ≤ …
  refine ⟨g, real, hg, le_trans (b := 2 * π / n * ∑ k ∈ .range n, B k) ?_ ?_⟩
  --> ⊢ ∫ (α : ℝ) in 0..2 * π, ‖g (rim τ α)‖ ≤ 2 * π / ↑n * ∑ k ∈ Finset.range n, B k
  · simpa [← sub_mul, Finset.mul_sum, mul_div_cancel₀, hn.ne'] using total
  --> ⊢ 2 * π / ↑n * ∑ k ∈ Finset.range n, B k ≤ 2 * π * M
  · grw [mean]
    --> ⊢ 2 * π / ↑n * (↑n * M) ≤ 2 * π * M
    exact le_of_eq (by field)

theorem Tame.mild (h : Tame τ (f ·) M) : Mild τ f M :=
  have ⟨_, real, hg⟩ := h
  mild_of_arcs (B := fun _ => M) one_pos real (hg · · |>.1)
    (fun _ _ α _ => (hg _ (rim_mem τ α)).2) (by simp)

theorem Mild.smul (c : ℝ) (h : Mild τ f M) : Mild τ (c * f ·) (|c| * M) :=
  have ⟨g, real, hg, le⟩ := h
  ⟨(c * g ·), fun x hx => by simp [real x hx], analyticOnNhd_const.mul hg, by
    --> ⊢ ∫ (α : ℝ) in 0..2 * π, ‖(fun x => ↑c * g x) (rim τ α)‖ ≤ 2 * π * (|c| * M)
    simpa [mul_left_comm] using mul_le_mul_of_nonneg_left le (abs_nonneg c)⟩

theorem Mild.add (h : Mild τ f M) (h' : Mild τ k M') : Mild τ (fun x => f x + k x) (M + M') := by
  obtain ⟨⟨g, real, hg, le⟩, g', real', hg', le'⟩ := And.intro h h'
  --> g : ℂ → ℂ;  real : ∀ x ∈ Icc (-1) 1, g ↑x = ↑(f x);  hg : AnalyticOnNhd ℂ g (ellipse τ)
  --> le : ∫ (α : ℝ) in 0..2 * π, ‖g (rim τ α)‖ ≤ 2 * π * M;  g' : ℂ → ℂ
  --> real' : ∀ x ∈ Icc (-1) 1, g' ↑x = ↑(k x);  hg' : AnalyticOnNhd ℂ g' (ellipse τ)
  --> le' : ∫ (α : ℝ) in 0..2 * π, ‖g' (rim τ α)‖ ≤ 2 * π * M'
  refine ⟨g + g', fun x hx => by simp [real x hx, real' x hx], hg.add hg', ?_⟩
  --> ⊢ ∫ (α : ℝ) in 0..2 * π, ‖(g + g') (rim τ α)‖ ≤ 2 * π * (M + M')
  grw [mul_add, ← le, ← le',
    ← intervalIntegral.integral_add (integrable_rim hg) (integrable_rim hg')]
  --> ⊢ ∫ (α : ℝ) in 0..2 * π, ‖(g + g') (rim τ α)‖ ≤ ∫ (x : ℝ) in 0..2 * π, ‖g (rim τ x)‖ + ‖g' (rim τ x)‖
  exact intervalIntegral.integral_mono Real.two_pi_pos.le (integrable_rim (hg.add hg'))
    ((integrable_rim hg).add (integrable_rim hg')) fun _ => norm_add_le ..

theorem Mild.sum {F : ℕ → ℝ → ℝ} (h : ∀ i < n, Mild τ (F i) (B i)) :
    Mild τ (fun x => ∑ i ∈ .range n, F i x) (∑ i ∈ .range n, B i) := by
  induction n with
  --> h : ∀ i < 0, Mild τ (F i) (B i)
  --> ⊢ Mild τ (fun x => ∑ i ∈ Finset.range 0, F i x) (∑ i ∈ Finset.range 0, B i)
  | zero => exact Tame.mild (by simpa using Tame.const 0)
  | succ n ih =>
    --> ih : (∀ i < n, Mild τ (F i) (B i)) → Mild τ (fun x => ∑ i ∈ Finset.range n, F i x) (∑ i ∈ Finset.range n, B i)
    --> h : ∀ i < n + 1, Mild τ (F i) (B i)
    --> ⊢ Mild τ (fun x => ∑ i ∈ Finset.range (n + 1), F i x) (∑ i ∈ Finset.range (n + 1), B i)
    simpa only [Finset.sum_range_succ] using
      (ih fun i hi => h i (by omega)).add (h n n.lt_succ_self)

end Jellium.Triangle

end Triangle.Ellipse

section Triangle.Chebyshev

/-! # Interpolation at Chebyshev's nodes

A function that continues to an ellipse is exponentially close to the polynomial through its values
at Chebyshev's nodes. We use that along each axis of a cube. Parity in the last variable saves half
of the work. -/

open Finset Real

namespace Jellium.Triangle

open Calculus

noncomputable section

/-- A combination of the first `n` of Chebyshev's polynomials. -/
def chebSum (n : ℕ) (c : ℕ → ℝ) (u : ℝ) : ℝ := ∑ k ∈ range n, c k * cos (k * arccos u)

/-- The weight of node `i` in the coefficient of polynomial `k`. -/
def nodeWeight (n k i : ℕ) : ℝ := (if k = 0 then 1 else 2) / n * cos (k * nodeAngle n i)

/-- The weight of node `i` in the interpolated value at `u`. -/
def lagrange (n : ℕ) (u : ℝ) (i : ℕ) : ℝ := chebSum n (nodeWeight n · i) u

variable {n m k i : ℕ} {τ u M : ℝ} {f : ℝ → ℝ}

theorem abs_sum_mul_le {w x : ℕ → ℝ} (h : ∀ i < n, |x i| ≤ M) :
    |∑ i ∈ range n, w i * x i| ≤ (∑ i ∈ range n, |w i|) * M := by
  grw [abs_sum_le_sum_abs, sum_mul]
  --> ⊢ ∑ i ∈ range n, |w i * x i| ≤ ∑ i ∈ range n, |w i| * M
  exact sum_le_sum fun i hi => by grw [abs_mul, h i (mem_range.1 hi)]

theorem abs_chebSum_le (c : ℕ → ℝ) : |chebSum n c u| ≤ ∑ k ∈ range n, |c k| :=
  (abs_sum_mul_le fun _ _ => abs_cos_le_one _).trans_eq (mul_one _)

theorem sum_lagrange_mul (v : ℕ → ℝ) : ∑ i ∈ range n, lagrange n u i * v i =
    chebSum n (fun k => ∑ i ∈ range n, nodeWeight n k i * v i) u := by
  simp only [lagrange, chebSum, sum_mul, mul_right_comm _ (v _)]
  --> ⊢ ∑ x ∈ range n, ∑ i ∈ range n, nodeWeight n i x * cos (↑i * arccos u) * v x = ∑ x ∈ range n, ∑ x_1 ∈ range n, nodeWeight n x x_1 * cos (↑x * arccos u) * v x_1
  exact sum_comm

/-- Interpolation is exact for polynomials of low degree. -/
theorem sum_lagrange_mul_cos (h : k ≤ n) :
    ∑ i ∈ range n, lagrange n u i * cos (k * nodeAngle n i) =
      if k ∈ range n then cos (k * arccos u) else 0 := by
  rw [sum_lagrange_mul, ← sum_ite_eq' (range n) k fun k => cos (k * arccos u)]
  --> ⊢ chebSum n (fun k_1 => ∑ i ∈ range n, nodeWeight n k_1 i * cos (↑k * nodeAngle n i)) u = ∑ x ∈ range n, if x = k then cos (↑x * arccos u) else 0
  refine sum_congr rfl fun l hl => ?_
  --> l : ℕ;  hl : l ∈ range n  ⊢ … l * cos (↑l * arccos u) = if l = k then cos (↑l * arccos u) else 0
  rw [mem_range] at hl
  --> hl : l < n
  have ne : (n : ℝ) ≠ 0 := mod_cast hl.ne_bot
  have orthogonal := sum_cos_mul_cos (n := n) (k := l) (l := k) (by omega) (by omega)
  --> orthogonal : ∑ i ∈ range n, cos (↑↑l * nodeAngle n i) * cos (↑k * nodeAngle n i) = (fun l_1 => ((if ↑l = ↑l_1 then ↑n else 0) + if ↑l = -↑l_1 then ↑n else 0) / 2) k - (fun l_1 => ((if ↑l = ↑l_1 then ↑n else 0) + if ↑l = -↑l_1 then ↑n else 0) / 2) (2 * n - k)
  simp only [Int.cast_natCast] at orthogonal
  --> orthogonal : ∑ x ∈ range n, cos (↑l * nodeAngle n x) * cos (↑k * nodeAngle n x) = ((if ↑l = ↑k then ↑n else 0) + if ↑l = -↑k then ↑n else 0) / 2 - ((if ↑l = ↑(2 * n - k) then ↑n else 0) + if ↑l = -↑(2 * n - k) then ↑n else 0) / 2
  simp only [nodeWeight, mul_assoc, ← mul_sum, orthogonal]
  --> ⊢ (if l = 0 then 1 else 2) / ↑n * ((((if ↑l = ↑k then ↑n else 0) + if ↑l = -↑k then ↑n else 0) / 2 - ((if ↑l = ↑(2 * n - k) then ↑n else 0) + if ↑l = -↑(2 * n - k) then ↑n else 0) / 2) * cos (↑l * arccos u)) = …
  split_ifs <;> first | omega | field

/-- At the nodes, every other polynomial of Chebyshev's looks like one of those. -/
theorem abs_sum_lagrange_mul_cos_le (hn : 0 < n) (k : ℕ) :
    |∑ i ∈ range n, lagrange n u i * cos (k * nodeAngle n i)| ≤ 1 := by
  induction k using Nat.strong_induction_on with | _ k ih
  --> ih : ∀ m < k, |∑ i ∈ range n, lagrange n u i * cos (↑m * nodeAngle n i)| ≤ 1
  obtain low | high := le_or_gt k n
  --> low : k ≤ n
  · rw [sum_lagrange_mul_cos low]
    --> ⊢ |if k ∈ range n then cos (↑k * arccos u) else 0| ≤ 1
    split <;> simp [abs_cos_le_one]
  --> high : n < k
  have turn (i) : cos ((k - 2 * n) * nodeAngle n i) = -cos (k * nodeAngle n i) := by
    rw [← cos_sub_pi, ← cos_add_nat_mul_two_pi _ i, nodeAngle]
    --> ⊢ cos ((↑k - 2 * ↑n) * ((2 * ↑i + 1) * π / (2 * ↑n)) + ↑i * (2 * π)) = cos (↑k * ((2 * ↑i + 1) * π / (2 * ↑n)) - π)
    exact congrArg cos (by field)
  have even (x y : ℝ) : cos (|x| * y) = cos (x * y) := by cases abs_choice x <;> simp [*]
  simpa [even, turn] using ih (k - 2 * n : ℤ).natAbs (by omega)

/-! ## The error of interpolation -/

open Complex in
/-- Bernstein's theorem: shifting the contour shows that the Fourier series converges quickly. -/
theorem Mild.exists_hasSum (h : Mild τ f M) (hτ : 0 < τ) : ∃ c : ℤ → ℂ,
    (∀ k, ‖c k‖ ≤ M * rexp (-τ) ^ k.natAbs) ∧
      ∀ α : ℝ, HasSum (fun k => c k * cexp (k * α * I)) (f α.cos) := by
  obtain ⟨g, real, hg, mean⟩ := h
  --> g : ℂ → ℂ;  real : ∀ x ∈ Set.Icc (-1) 1, g ↑x = ↑(f x);  hg : AnalyticOnNhd ℂ g (ellipse τ)
  --> mean : ∫ (α : ℝ) in 0..2 * π, ‖g (rim τ α)‖ ≤ 2 * π * M
  have : Fact (0 < 2 * π) := ⟨two_pi_pos⟩
  replace hg {z : ℂ} (hz : |z.im| ≤ |τ|) := hg _ (cos_mem_ellipse.2 hz)
  --> hg : ∀ {z : ℂ}, |z.im| ≤ |τ| → AnalyticAt ℂ g (Complex.cos z)
  let F : C(AddCircle (2 * π), ℂ) := ⟨fun α => g (Real.Angle.cos α), continuous_coinduced_dom.2 <|
    continuous_iff_continuousAt.2 fun α : ℝ => (hg (z := α) (by simp)).continuousAt.comp_of_eq
      (f := fun α => (Real.cos α : ℂ)) (x := α) (by fun_prop) (by simp)⟩
  have value (α : ℝ) : F α = g (.cos α) := congrArg g (ofReal_cos α)
  have wave (k : ℤ) (α : ℝ) : fourier k (α : AddCircle (2 * π)) = cexp (k * α * I) := by
    rw [fourier_coe_apply]
    --> ⊢ cexp (2 * ↑π * I * ↑k * ↑α / ↑(2 * π)) = cexp (↑k * ↑α * I)
    exact congrArg cexp (by push_cast; /-> ⊢ 2 * ↑π * I * ↑k * ↑α / (2 * ↑π) = ↑k * ↑α * I -/ field)
  -- Shift the contour to the height `y`. By periodicity, its two ends cancel.
  have bound (k : ℤ) (y : ℝ) (hy : |y| = |τ|) : ‖fourierCoeff F k‖ ≤ M * rexp (k * y) := by
    let G (z : ℂ) := cexp ((-k : ℤ) * z * I) * g z.cos
    have periodic (z) : G ((2 * π : ℝ) + z) = G z := by
      simp only [G, add_comm _ z, mul_add, add_mul, ofReal_mul, ofReal_ofNat]
      --> ⊢ cexp (↑(-k) * z * I + ↑(-k) * (2 * ↑π) * I) * g (Complex.cos (z + 2 * ↑π)) = cexp (↑(-k) * z * I) * g (Complex.cos z)
      rw [Complex.cos_add_two_pi, mul_assoc _ (2 * _), exp_periodic.int_mul]
    have shift := integral_boundary_rect_eq_zero_of_differentiableOn G 0 ⟨2 * π, y⟩ fun z hz => by
      --> z : ℂ
      --> hz : z ∈ Set.uIcc (re 0) { re := 2 * π, im := y }.re ×ℂ Set.uIcc (im 0) { re := 2 * π, im := y }.im
      --> ⊢ DifferentiableWithinAt ℂ G (Set.uIcc (re 0) { re := 2 * π, im := y }.re ×ℂ Set.uIcc (im 0) { re := 2 * π, im := y }.im) z
      have strip : |z.im| ≤ |τ| := by simpa [hy] using Set.abs_sub_left_of_mem_uIcc hz.2
      have := (hg strip).differentiableAt
      --> this : DifferentiableAt ℂ g (Complex.cos z)
      exact DifferentiableAt.differentiableWithinAt (by fun_prop)
    --> shift : (((∫ (x : ℝ) in re 0..{ re := 2 * π, im := y }.re, G (↑x + ↑(im 0) * I)) - ∫ (x : ℝ) in re 0..{ re := 2 * π, im := y }.re, G (↑x + ↑{ re := 2 * π, im := y }.im * I)) + I • ∫ (y_1 : ℝ) in im 0..{ re := 2 * π, im := y }.im, G (↑{ re := 2 * π, im := y }.re + ↑y_1 * I)) - I • ∫ (y : ℝ) in im 0..{ re := 2 * π, im := y }.im, G (↑(re 0) + ↑y * I) = 0
    simp only [periodic, zero_re, zero_im, ofReal_zero, zero_mul, add_zero, zero_add,
      add_sub_cancel_right, sub_eq_zero] at shift
    --> shift : ∫ (x : ℝ) in 0..2 * π, G ↑x = ∫ (x : ℝ) in 0..2 * π, G (↑x + ↑y * I)
    simp only [fourierCoeff_eq_intervalIntegral F k 0, wave, value, zero_add, smul_eq_mul]
    --> ⊢ ‖(1 / (2 * π)) • ∫ (x : ℝ) in 0..2 * π, cexp (↑(-k) * ↑x * I) * g (Complex.cos ↑x)‖ ≤ M * rexp (↑k * y)
    have size : ∫ x in 0..2 * π, ‖G (x + y * I)‖ ≤ rexp (k * y) * (2 * π * M) := by
      grw [← mean]
      --> ⊢ ∫ (x : ℝ) in 0..2 * π, ‖G (↑x + ↑y * I)‖ ≤ rexp (↑k * y) * ∫ (α : ℝ) in 0..2 * π, ‖g (rim τ α)‖
      obtain rfl | rfl := abs_eq_abs.1 hy
      --> hτ : 0 < y;  mean : ∫ (α : ℝ) in 0..2 * π, ‖g (rim y α)‖ ≤ 2 * π * M
      --> hg : ∀ {z : ℂ}, |z.im| ≤ |y| → AnalyticAt ℂ g (Complex.cos z);  hy : |y| = |y|
      --> ⊢ ∫ (x : ℝ) in 0..2 * π, ‖G (↑x + ↑y * I)‖ ≤ rexp (↑k * y) * ∫ (α : ℝ) in 0..2 * π, ‖g (rim y α)‖
      · simp [G, norm_exp, rim]
      --> hy : |(-τ)| = |τ|;  shift : ∫ (x : ℝ) in 0..2 * π, G ↑x = ∫ (x : ℝ) in 0..2 * π, G (↑x + ↑(-τ) * I)
      --> ⊢ ∫ (x : ℝ) in 0..2 * π, ‖G (↑x + ↑(-τ) * I)‖ ≤ rexp (↑k * -τ) * ∫ (α : ℝ) in 0..2 * π, ‖g (rim τ α)‖
      have back := intervalIntegral.integral_comp_sub_left (a := 0) (b := 2 * π)
        (fun α => ‖g (rim τ α)‖) (2 * π)
      --> back : ∫ (x : ℝ) in 0..2 * π, ‖g (rim τ (2 * π - x))‖ = ∫ (x : ℝ) in 2 * π - 2 * π..2 * π - 0, ‖g (rim τ x)‖
      rw [sub_self, sub_zero] at back
      --> back : ∫ (x : ℝ) in 0..2 * π, ‖g (rim τ (2 * π - x))‖ = ∫ (x : ℝ) in 0..2 * π, ‖g (rim τ x)‖
      simp only [← back]
      --> ⊢ ∫ (x : ℝ) in 0..2 * π, ‖G (↑x + ↑(-τ) * I)‖ ≤ rexp (↑k * -τ) * ∫ (x : ℝ) in 0..2 * π, ‖g (rim τ (2 * π - x))‖
      simp [G, norm_exp, rim, sub_add, ← sub_eq_add_neg, Complex.cos_two_pi_sub]
    grw [shift, norm_smul, intervalIntegral.norm_integral_le_integral_norm two_pi_pos.le, size]
    --> ⊢ ‖1 / (2 * π)‖ * (rexp (↑k * y) * (2 * π * M)) ≤ M * rexp (↑k * y)
    simp [field, abs_of_pos pi_pos]
  have decay (k : ℤ) : ‖fourierCoeff F k‖ ≤ M * rexp (-τ) ^ k.natAbs := by
    obtain ⟨n, rfl | rfl⟩ := k.eq_nat_or_neg
    --> n : ℕ  ⊢ ‖fourierCoeff ⇑F ↑n‖ ≤ M * rexp (-τ) ^ (↑n).natAbs
    · simpa [← Real.exp_nat_mul] using bound n (-τ) (abs_neg τ)
    --> n : ℕ  ⊢ ‖fourierCoeff (⇑F) (-↑n)‖ ≤ M * rexp (-τ) ^ (-↑n).natAbs
    · simpa [← Real.exp_nat_mul] using bound (-n) τ rfl
  have geometric := (summable_geometric_of_lt_one (exp_nonneg (-τ)) (by simpa)).mul_left M
  --> geometric : Summable fun i => M * rexp (-τ) ^ i
  refine ⟨_, decay, fun α => ?_⟩
  --> α : ℝ  ⊢ HasSum (fun k => fourierCoeff (⇑F) k * cexp (↑k * ↑α * I)) ↑(f (Real.cos α))
  simpa only [wave, value, ← real _ (cos_mem_Icc α), ofReal_cos, smul_eq_mul] using
    has_pointwise_sum_fourier_series_of_summable
      (.of_norm_bounded (.of_nat_of_neg (by simpa) (by simpa)) decay) α

/-- The error of interpolating at `n` nodes, relative to the size on the ellipse of depth `τ`. -/
def chebError (n : ℕ) (τ : ℝ) : ℝ := 2 * exp (-τ) ^ n * (1 + exp (-τ)) / (1 - exp (-τ))

/-- **Bernstein's bound** on the error of interpolation at Chebyshev's nodes. -/
theorem Mild.abs_sub_interpolant_le (h : Mild τ f M) (hτ : 0 < τ) (hn : 0 < n)
    (hu : u ∈ Set.Icc (-1) 1) :
    |f u - ∑ i ∈ range n, lagrange n u i * f (cos (nodeAngle n i))| ≤ chebError n τ * M := by
  obtain ⟨c, decay, series⟩ := h.exists_hasSum hτ
  --> c : ℤ → ℂ;  decay : ∀ (k : ℤ), ‖c k‖ ≤ M * rexp (-τ) ^ k.natAbs
  --> series : ∀ (α : ℝ), HasSum (fun k => c k * Complex.exp (↑k * ↑α * Complex.I)) ↑(f (cos α))
  have cosines (α : ℝ) : HasSum (fun k => (c k).re * cos (k * α)) (f (cos α)) := by
    simpa [Complex.exp_re, Complex.exp_im] using
      (Complex.hasSum_re ((series α).add (series (-α)))).div_const 2
  -- The error `E k` for one polynomial is zero if `k < n`, at most one if `k = n`, and then two.
  let E (k : ℝ) := cos (k * arccos u) - ∑ i ∈ range n, lagrange n u i * cos (k * nodeAngle n i)
  have low (k : ℕ) (hk : k < n) : E k = 0 := by simp [E, sum_lagrange_mul_cos hk.le, hk]
  have high (k : ℕ) : |E (k + n : ℕ)| ≤ 1 + if k = 0 then 0 else 1 := by
    refine (abs_sub _ _).trans (add_le_add (abs_cos_le_one _) ?_)
    --> ⊢ |∑ i ∈ range n, lagrange n u i * cos (↑(k + n) * nodeAngle n i)| ≤ if k = 0 then 0 else 1
    split_ifs with zero
    --> zero : k = 0  ⊢ |∑ i ∈ range n, lagrange n u i * cos (↑(k + n) * nodeAngle n i)| ≤ 0
    exacts [by simp [zero, sum_lagrange_mul_cos le_rfl], abs_sum_lagrange_mul_cos_le hn _]
  have total := (cosines (arccos u)).sub
    (hasSum_sum (s := range n) fun i _ => (cosines (nodeAngle n i)).mul_left (lagrange n u i))
  --> total : HasSum (fun b => (c b).re * cos (↑b * arccos u) - ∑ i ∈ range n, lagrange n u i * ((c b).re * cos (↑b * nodeAngle n i))) (f (cos (arccos u)) - ∑ i ∈ range n, lagrange n u i * f (cos (nodeAngle n i)))
  simp only [mul_left_comm _ (c _).re, ← mul_sum, ← mul_sub, cos_arccos hu.1 hu.2] at total
  --> total : HasSum (fun b => (c b).re * (cos (↑b * arccos u) - ∑ i ∈ range n, lagrange n u i * cos (↑b * nodeAngle n i))) (f u - …)
  replace total := (hasSum_nat_add_iff' n).2 (total.nat_add_neg (f := fun k => (c k).re * E k))
  --> total : HasSum (fun n_1 => (c ↑(n_1 + n)).re * E ↑↑(n_1 + n) + (c (-↑(n_1 + n))).re * E ↑(-↑(n_1 + n))) (f u - … + (c 0).re * E ↑0 - ∑ i ∈ range n, ((c ↑i).re * E ↑↑i + (c (-↑i)).re * E ↑(-↑i)))
  simp +contextual only [Int.cast_neg, show ∀ k, E (-k) = E k by simp [E], Int.cast_natCast,
    ← add_mul, show E (0 : ℤ) = 0 from low 0 hn, mul_zero, add_zero] at total
  --> total : HasSum (fun n_1 => ((c ↑(n_1 + n)).re + (c (-↑(n_1 + n))).re) * E ↑(n_1 + n)) (… - ∑ x ∈ range n, ((c ↑x).re + (c (-↑x)).re) * E ↑x)
  rw [sum_eq_zero (f := fun k : ℕ => _ * E k) (by simp +contextual [low]), sub_zero] at total
  --> total : HasSum … (f u - …)
  have lt : exp (-τ) < 1 := by simpa
  refine (total.norm_le_of_bounded (((hasSum_geometric_of_lt_one (exp_nonneg _) lt).sub
    (hasSum_ite_eq 0 (1 / 2))).mul_left (4 * exp (-τ) ^ n * M)) fun k => ?_).trans_eq
    (by rw [chebError]; /-> ⊢ 4 * rexp (-τ) ^ n * M * ((1 - rexp (-τ))⁻¹ - 1 / 2) = 2 * rexp (-τ) ^ n * (1 + rexp (-τ)) / (1 - rexp (-τ)) * M -/ field [(sub_pos.2 lt).ne'])
  --> k : ℕ
  --> ⊢ ‖((c ↑(k + n)).re + (c (-↑(k + n))).re) * E ↑(k + n)‖ ≤ 4 * rexp (-τ) ^ n * M * (rexp (-τ) ^ k - if k = 0 then 1 / 2 else 0)
  grw [norm_eq_abs, abs_mul, high, abs_add_le, Complex.abs_re_le_norm, Complex.abs_re_le_norm,
    decay, decay, Int.natAbs_neg, Int.natAbs_natCast]
  --> ⊢ (M * rexp (-τ) ^ (k + n) + M * rexp (-τ) ^ (k + n)) * (1 + if k = 0 then 0 else 1) ≤ …
  cases k <;> simp only [Nat.succ_ne_zero, reduceIte] <;> exact le_of_eq (by ring)

/-- The coefficients may be rounded and cut short, to `c`. -/
theorem Mild.abs_sub_chebSum_le (h : Mild τ f M) (hτ : 0 < τ) (hn : 0 < n)
    (hu : u ∈ Set.Icc (-1) 1) (c : ℕ → ℝ) (le : m ≤ n) :
    |f u - chebSum m c u| ≤ chebError n τ * M + ∑ k ∈ range n,
      |∑ i ∈ range n, nodeWeight n k i * f (cos (nodeAngle n i)) - if k < m then c k else 0| := by
  grw [← h.abs_sub_interpolant_le hτ hn hu, ← abs_chebSum_le (u := u), ← abs_add_le,
    sum_lagrange_mul]
  --> ⊢ |f u - chebSum m c u| ≤ |f u - chebSum n (fun k => …) u + chebSum n (fun k => ∑ i ∈ range n, nodeWeight n k i * f (cos (nodeAngle n i)) - if k < m then c k else 0) u|
  simp [chebSum, sub_mul, ← sum_filter, show {k ∈ range n | k < m} = range m by grind]

/-- Control points bound Lebesgue's constant. -/
theorem sum_abs_lagrange_le (hn : 0 < n) (hm : n ≤ m)
    (h : ∀ j < m, ∑ i ∈ range n, |∑ k ∈ range n, nodeWeight n k i * controlWeight n m j k| ≤ M)
    (u : ℝ) : ∑ i ∈ range n, |lagrange n u i| ≤ M := by
  refine sum_cos_mem (K := {v | ∑ i ∈ range n, |v i| ≤ M}) (fun v hv w hw a b ha hb sum => ?_) hn hm
    (fun _ _ => mem_range.1) _ h
  --> v : ℕ → ℝ;  hv : v ∈ {v | ∑ i ∈ range n, |v i| ≤ M};  w : ℕ → ℝ
  --> hw : w ∈ {v | ∑ i ∈ range n, |v i| ≤ M};  a b : ℝ;  ha : 0 ≤ a;  hb : 0 ≤ b;  sum : a + b = 1
  --> ⊢ a • v + b • w ∈ {v | ∑ i ∈ range n, |v i| ≤ M}
  refine (sum_le_sum fun i _ => abs_add_le (a * v i) (b * w i)).trans ?_
  --> ⊢ ∑ i ∈ range n, (|a * v i| + |b * w i|) ≤ M
  simp only [abs_mul, abs_of_nonneg ha, abs_of_nonneg hb, sum_add_distrib, ← mul_sum]
  --> ⊢ a * ∑ i ∈ range n, |v i| + b * ∑ i ∈ range n, |w i| ≤ M
  exact convex_Iic M hv hw ha hb sum

/-! ## Even and odd functions need only half of the points -/

theorem sum_range_blocks {M : Type*} [AddCommMonoid M] (m n : ℕ) (v : ℕ → M) :
    ∑ i ∈ range (m * n), v i = ∑ k ∈ range n, ∑ i ∈ range m, v (m * k + i) :=
  (sum_range_induction _ (∑ i ∈ range <| m * ·, v i) rfl n fun _ _ => sum_range_add ..).symm

theorem sum_range_fold (v : ℕ → ℝ) :
    ∑ i ∈ range (2 * n), v i = ∑ i ∈ range n, (v i + v (2 * n - 1 - i)) := by
  rw [two_mul, sum_range_add, sum_add_distrib, ← sum_range_reflect (v <| n + ·)]
  congr! 3
  grind

theorem nodeAngle_reflect (h : i < n) : nodeAngle n (n - 1 - i) = π - nodeAngle n i := by
  have := h.pos
  --> this : 0 < n
  rw [nodeAngle, nodeAngle, Nat.sub_sub, Nat.cast_sub (by omega)]
  --> ⊢ (2 * (↑n - ↑(1 + i)) + 1) * π / (2 * ↑n) = π - (2 * ↑i + 1) * π / (2 * ↑n)
  push_cast
  --> ⊢ (2 * (↑n - (1 + ↑i)) + 1) * π / (2 * ↑n) = π - (2 * ↑i + 1) * π / (2 * ↑n)
  field

theorem cos_nodeAngle_nonneg (h : i < n) : 0 ≤ cos (nodeAngle (2 * n) i) := by
  have := h.pos
  --> this : 0 < n
  rw [nodeAngle]
  --> ⊢ 0 ≤ cos ((2 * ↑i + 1) * π / (2 * ↑(2 * n)))
  refine cos_nonneg_of_mem_Icc ⟨(neg_nonpos.2 (by positivity)).trans (by positivity), ?_⟩
  --> ⊢ (2 * ↑i + 1) * π / (2 * ↑(2 * n)) ≤ π / 2
  field_simp
  --> ⊢ 2 * ↑i + 1 ≤ ↑(2 * n)
  exact_mod_cast (by omega : 2 * i + 1 ≤ 2 * n)

/-- The weight of node `i` of `2 * n` and of its mirror image, for functions of parity `e`. -/
theorem lagrange_fold (e : ℕ) (hi : i < n) :
    ∑ k ∈ range n, 2 * nodeWeight (2 * n) (2 * k + e % 2) i * cos ((2 * k + e % 2 : ℕ) * arccos u) =
      lagrange (2 * n) u i + (-1) ^ e * lagrange (2 * n) u (2 * n - 1 - i) := by
  simp only [lagrange, chebSum, nodeWeight, nodeAngle_reflect (show i < 2 * n by omega), mul_sub,
    cos_nat_mul_pi_sub, mul_sum, ← sum_add_distrib, neg_one_pow_eq_pow_mod_two (n := e)]
  --> ⊢ ∑ k ∈ range n, 2 * ((if 2 * k + e % 2 = 0 then 1 else 2) / ↑(2 * n) * cos (↑(2 * k + e % 2) * nodeAngle (2 * n) i)) * cos (↑(2 * k + e % 2) * arccos u) = ∑ x ∈ range (2 * n), ((if x = 0 then 1 else 2) / ↑(2 * n) * cos (↑x * nodeAngle (2 * n) i) * cos (↑x * arccos u) + (-1) ^ (e % 2) * ((if x = 0 then 1 else 2) / ↑(2 * n) * ((-1) ^ x * cos (↑x * nodeAngle (2 * n) i)) * cos (↑x * arccos u)))
  rw [sum_range_blocks]
  --> ⊢ … = ∑ k ∈ range n, ∑ i_1 ∈ range 2, ((if 2 * k + i_1 = 0 then 1 else 2) / ↑(2 * n) * cos (↑(2 * k + i_1) * nodeAngle (2 * n) i) * cos (↑(2 * k + i_1) * arccos u) + (-1) ^ (e % 2) * ((if 2 * k + i_1 = 0 then 1 else 2) / ↑(2 * n) * ((-1) ^ (2 * k + i_1) * cos (↑(2 * k + i_1) * nodeAngle (2 * n) i)) * cos (↑(2 * k + i_1) * arccos u)))
  refine sum_congr rfl fun k _ => ?_
  --> k : ℕ;  x✝ : k ∈ range n  ⊢ (long)
  obtain he | he := e.mod_two_eq_zero_or_one <;> simp [he, sum_range_succ, pow_succ] <;> ring

/-! ## Three variables -/

variable {N D : ℕ → ℕ} {e : ℕ} {x y t ε : ℝ} {V C : ℕ → ℕ → ℕ → ℝ}

/-- A combination of the numbers `V` on a grid. -/
def gridSum (N : ℕ → ℕ) (V : ℕ → ℕ → ℕ → ℝ) (a b c : ℕ → ℝ) : ℝ :=
  ∑ i ∈ range (N 0), a i * ∑ j ∈ range (N 1), b j * ∑ k ∈ range (N 2), c k * V i j k

/-- The points of that grid. -/
def gridOf (N : ℕ → ℕ) : Finset (ℕ × ℕ × ℕ) := range (N 0) ×ˢ range (N 1) ×ˢ range (N 2)

theorem gridSum_eq (a b c : ℕ → ℝ) :
    gridSum N V a b c = ∑ p ∈ gridOf N, V p.1 p.2.1 p.2.2 * c p.2.2 * b p.2.1 * a p.1 := by
  simp only [gridSum, gridOf, sum_product, mul_sum]
  --> ⊢ ∑ x ∈ range (N 0), ∑ x_1 ∈ range (N 1), ∑ i ∈ range (N 2), a x * (b x_1 * (c i * V x x_1 i)) = ∑ x ∈ range (N 0), ∑ x_1 ∈ range (N 1), ∑ x_2 ∈ range (N 2), V x x_1 x_2 * c x_2 * b x_1 * a x
  congr! 3
  --> x✝² : ℕ;  a✝² : x✝² ∈ range (N 0);  x✝¹ : ℕ;  a✝¹ : x✝¹ ∈ range (N 1);  x✝ : ℕ;  a✝ : x✝ ∈ range (N 2)
  --> ⊢ a x✝² * (b x✝¹ * (c x✝ * V x✝² x✝¹ x✝)) = V x✝² x✝¹ x✝ * c x✝ * b x✝¹ * a x✝²
  ring

/-- The polynomial with the coefficients `C`, which has the parity `e` in its last variable. -/
def cubeSum (D : ℕ → ℕ) (e : ℕ) (C : ℕ → ℕ → ℕ → ℝ) (x y t : ℝ) : ℝ :=
  gridSum D C (fun k => cos (k * arccos x)) (fun k => cos (k * arccos y)) fun k =>
    cos ((2 * k + e % 2 : ℕ) * arccos t)

/-- The coefficients of the one that takes the values `V` at the nodes. -/
def cubeCoeff (N : ℕ → ℕ) (e : ℕ) (V : ℕ → ℕ → ℕ → ℝ) (i j k : ℕ) : ℝ :=
  gridSum N V (nodeWeight (N 0) i) (nodeWeight (N 1) j) (2 * nodeWeight (2 * N 2) (2 * k + e % 2) ·)

/-- Lagrange's form of that polynomial. -/
theorem cubeSum_cubeCoeff : cubeSum N e (cubeCoeff N e V) x y t =
    gridSum N V (lagrange (N 0) x) (lagrange (N 1) y) fun k =>
      lagrange (2 * N 2) t k + (-1) ^ e * lagrange (2 * N 2) t (2 * N 2 - 1 - k) := by
  simp only [cubeSum, cubeCoeff, gridSum_eq, sum_mul]
  refine sum_comm.trans (sum_congr rfl fun p hp => ?_)
  --> p : ℕ × ℕ × ℕ;  hp : p ∈ gridOf N
  --> ⊢ ∑ x_1 ∈ gridOf N, V p.1 p.2.1 p.2.2 * (2 * nodeWeight (2 * N 2) (2 * x_1.2.2 + e % 2) p.2.2) * nodeWeight (N 1) x_1.2.1 p.2.1 * nodeWeight (N 0) x_1.1 p.1 * cos (↑(2 * x_1.2.2 + e % 2) * arccos t) * cos (↑x_1.2.1 * arccos y) * cos (↑x_1.1 * arccos x) = V p.1 p.2.1 p.2.2 * (lagrange (2 * N 2) t p.2.2 + (-1) ^ e * lagrange (2 * N 2) t (2 * N 2 - 1 - p.2.2)) * lagrange (N 1) y p.2.1 * lagrange (N 0) x p.1
  rw [← lagrange_fold e (by grind [gridOf]), lagrange, lagrange, chebSum, chebSum]
  --> ⊢ … = ((V p.1 p.2.1 p.2.2 * ∑ k ∈ range (N 2), 2 * nodeWeight (2 * N 2) (2 * k + e % 2) p.2.2 * cos (↑(2 * k + e % 2) * arccos t)) * ∑ k ∈ range (N 1), nodeWeight (N 1) k p.2.1 * cos (↑k * arccos y)) * ∑ k ∈ range (N 0), nodeWeight (N 0) k p.1 * cos (↑k * arccos x)
  simp only [gridOf, sum_product, mul_sum, sum_mul]
  congr! 3
  --> a✝² : x✝² ∈ range (N 0);  a✝¹ : x✝¹ ∈ range (N 1);  a✝ : x✝ ∈ range (N 2)  ⊢ (long)
  ring

/-- The error of rounding the coefficients, and keeping only the first `D`. -/
theorem abs_cubeSum_sub_le (le : ∀ d < 3, D d ≤ N d)
    (near : ∀ i < N 0, ∀ j < N 1, ∀ k < N 2, |C i j k - V i j k| ≤ ε) :
    |cubeSum N e V x y t - cubeSum D e C x y t| ≤
      ∑ i ∈ range (N 0), ∑ j ∈ range (N 1), ∑ k ∈ range (N 2),
        ((if i < D 0 ∧ j < D 1 ∧ k < D 2 then 0 else |C i j k|) + ε) := by
  simp only [cubeSum, gridSum_eq, ← sum_product']
  --> ⊢ |∑ p ∈ gridOf N, V p.1 p.2.1 p.2.2 * cos (↑(2 * p.2.2 + e % 2) * arccos t) * cos (↑p.2.1 * arccos y) * cos (↑p.1 * arccos x) - ∑ p ∈ gridOf D, C p.1 p.2.1 p.2.2 * cos (↑(2 * p.2.2 + e % 2) * arccos t) * cos (↑p.2.1 * arccos y) * cos (↑p.1 * arccos x)| ≤ ∑ x ∈ range (N 0) ×ˢ range (N 1) ×ˢ range (N 2), ((if x.1 < D 0 ∧ x.2.1 < D 1 ∧ x.2.2 < D 2 then 0 else |C x.1 x.2.1 x.2.2|) + ε)
  grw [show gridOf D = {p ∈ gridOf N | p.1 < D 0 ∧ p.2.1 < D 1 ∧ p.2.2 < D 2} by grind [gridOf],
    sum_filter, ← sum_sub_distrib, abs_sum_le_sum_abs]
  --> ⊢ ∑ i ∈ gridOf N, |V i.1 i.2.1 i.2.2 * cos (↑(2 * i.2.2 + e % 2) * arccos t) * cos (↑i.2.1 * arccos y) * cos (↑i.1 * arccos x) - if i.1 < D 0 ∧ i.2.1 < D 1 ∧ i.2.2 < D 2 then C i.1 i.2.1 i.2.2 * cos (↑(2 * i.2.2 + e % 2) * arccos t) * cos (↑i.2.1 * arccos y) * cos (↑i.1 * arccos x) else 0| ≤ …
  refine sum_le_sum fun ⟨i, j, k⟩ mem => ?_
  --> x✝ : ℕ × ℕ × ℕ;  i j k : ℕ;  mem : (i, j, k) ∈ gridOf N  ⊢ (long)
  simp only [gridOf, mem_product, mem_range, ← ite_zero_mul, ← sub_mul, abs_mul] at mem ⊢
  --> mem : i < N 0 ∧ j < N 1 ∧ k < N 2
  --> ⊢ |V i j k - if i < D 0 ∧ j < D 1 ∧ k < D 2 then C i j k else 0| * |cos (↑(2 * k + e % 2) * arccos t)| * |cos (↑j * arccos y)| * |cos (↑i * arccos x)| ≤ (if i < D 0 ∧ j < D 1 ∧ k < D 2 then 0 else |C i j k|) + ε
  grw [abs_cos_le_one, abs_cos_le_one, abs_cos_le_one, ← near i mem.1 j mem.2.1 k mem.2.2]
  --> ⊢ … * 1 * 1 * 1 ≤ … + |C i j k - V i j k|
  grind only [abs, max_def]

/-- The number of points on axis `d`, with the mirror images. -/
def unfolded (N : ℕ → ℕ) (d : ℕ) : ℕ := if d < 2 then N d else 2 * N d

/-- A function on the line through a point along axis `d`. -/
def along {α β : Type*} (d : ℕ) (F : α → α → α → β) (x y t u : α) : β :=
  F (if 0 = d then u else x) (if 1 = d then u else y) (if 2 = d then u else t)

/-- The error of interpolating in a cube, from values that are off by `ε`. -/
theorem abs_sub_cubeSum_le {F : ℝ → ℝ → ℝ → ℝ} {τ B Λ : ℕ → ℝ} (pos : ∀ d < 3, 0 < N d ∧ 0 < τ d)
    (lebesgue : ∀ d < 3, ∀ u, ∑ i ∈ range (unfolded N d), |lagrange (unfolded N d) u i| ≤ Λ d)
    (parity : ∀ x y t, F x y (-t) = (-1) ^ e * F x y t)
    (mild : ∀ d < 3, ∀ x ∈ Set.Icc (-1) 1, ∀ y ∈ Set.Icc (-1) 1, ∀ t ∈ Set.Icc (-1) 1,
      Mild (τ d) (along d F x y t) (B d))
    (near : ∀ i < N 0, ∀ j < N 1, ∀ k < N 2, |V i j k -
      F (cos (nodeAngle (N 0) i)) (cos (nodeAngle (N 1) j)) (cos (nodeAngle (2 * N 2) k))| ≤ ε)
    (hx : x ∈ Set.Icc (-1) 1) (hy : y ∈ Set.Icc (-1) 1) (ht : t ∈ Set.Icc (-1) 1) :
    |F x y t - cubeSum N e (cubeCoeff N e V) x y t| ≤
      ∑ d ∈ range 3, (∏ v ∈ range d, Λ v) * (chebError (unfolded N d) (τ d) * B d) +
        (∏ v ∈ range 3, Λ v) * ε := by
  -- We interpolate along one axis at a time. Each multiplies the later errors by its `Λ`.
  have step {n} {a δ ε Λ : ℝ} {w b c : ℕ → ℝ} (hn : 0 < n) (h : |a - ∑ i ∈ range n, w i * b i| ≤ δ)
      (hw : ∑ i ∈ range n, |w i| ≤ Λ) (near : ∀ i < n, |b i - c i| ≤ ε) :
      |a - ∑ i ∈ range n, w i * c i| ≤ δ + Λ * ε := by
    have := (abs_nonneg _).trans (near 0 hn)
    --> this : 0 ≤ ε
    grw [← hw, ← abs_sum_mul_le near, ← h, ← abs_add_le]
    --> ⊢ |a - ∑ i ∈ range n, w i * c i| ≤ |a - ∑ i ∈ range n, w i * b i + ∑ i ∈ range n, w i * (b i - c i)|
    simp [mul_sub]
  obtain ⟨⟨⟨-, px⟩, py⟩, pt⟩ := by simpa only [Nat.forall_lt_succ_right] using pos
  --> pt : 0 < N 2 ∧ 0 < τ 2;  py : 0 < N 1 ∧ 0 < τ 1;  px : 0 < N 0 ∧ 0 < τ 0
  rw [cubeSum_cubeCoeff]
  --> ⊢ |F x y t - gridSum N V (lagrange (N 0) x) (lagrange (N 1) y) fun k => lagrange (2 * N 2) t k + (-1) ^ e * lagrange (2 * N 2) t (2 * N 2 - 1 - k)| ≤ …
  refine (step px.1 (Mild.abs_sub_interpolant_le (f := (F · y t))
      (mild 0 (by simp) x hx y hy t ht) px.2 px.1 hx) (lebesgue 0 (by simp) x) fun i hi =>
    step py.1 (Mild.abs_sub_interpolant_le (f := (F (cos (nodeAngle (N 0) i)) · t))
      (mild 1 (by simp) _ (cos_mem_Icc _) y hy t ht) py.2 py.1 hy) (lebesgue 1 (by simp) y)
      fun j hj =>
    step (δ := chebError (2 * N 2) (τ 2) * B 2) (Λ := Λ 2) pt.1 ?_ ?_
      fun k hk => (abs_sub_comm _ _).trans_le (near i hi j hj k hk)).trans_eq ?_
  -- On the last axis, parity supplies the other half of the nodes.
  --> i : ℕ;  hi : i < N 0;  j : ℕ;  hj : j < N 1
  --> ⊢ |F (cos (nodeAngle (N 0) i)) (cos (nodeAngle (N 1) j)) t - ∑ i_1 ∈ range (N 2), (lagrange (2 * N 2) t i_1 + (-1) ^ e * lagrange (2 * N 2) t (2 * N 2 - 1 - i_1)) * F (cos (nodeAngle (N 0) i)) (cos (nodeAngle (N 1) j)) (cos (nodeAngle (2 * N 2) i_1))| ≤ chebError (2 * N 2) (τ 2) * B 2
  · convert Mild.abs_sub_interpolant_le (f := F (cos (nodeAngle (N 0) i)) (cos (nodeAngle (N 1) j)))
      (n := 2 * N 2) (mild 2 (by simp) _ (cos_mem_Icc _) _ (cos_mem_Icc _) t ht) pt.2 (by omega) ht
      using 3
    --> ⊢ … = ∑ i_1 ∈ range (2 * N 2), lagrange (2 * N 2) t i_1 * F (cos (nodeAngle (N 0) i)) (cos (nodeAngle (N 1) j)) (cos (nodeAngle (2 * N 2) i_1))
    rw [sum_range_fold]
    --> ⊢ … = ∑ i_1 ∈ range (N 2), (… + lagrange (2 * N 2) t (2 * N 2 - 1 - i_1) * F (cos (nodeAngle (N 0) i)) (cos (nodeAngle (N 1) j)) (cos (nodeAngle (2 * N 2) (2 * N 2 - 1 - i_1))))
    refine sum_congr rfl fun k hk => ?_
    --> k : ℕ;  hk : k ∈ range (N 2)
    --> ⊢ (lagrange (2 * N 2) t k + (-1) ^ e * lagrange (2 * N 2) t (2 * N 2 - 1 - k)) * F (cos (nodeAngle (N 0) i)) (cos (nodeAngle (N 1) j)) (cos (nodeAngle (2 * N 2) k)) = lagrange (2 * N 2) t k * F (cos (nodeAngle (N 0) i)) (cos (nodeAngle (N 1) j)) (cos (nodeAngle (2 * N 2) k)) + lagrange (2 * N 2) t (2 * N 2 - 1 - k) * F (cos (nodeAngle (N 0) i)) (cos (nodeAngle (N 1) j)) (cos (nodeAngle (2 * N 2) (2 * N 2 - 1 - k)))
    rw [nodeAngle_reflect (by grind), cos_pi_sub, parity]
    --> ⊢ … = … + … * ((-1) ^ e * F (cos (nodeAngle (N 0) i)) (cos (nodeAngle (N 1) j)) (cos (nodeAngle (2 * N 2) k)))
    ring
  --> i : ℕ;  hi : i < N 0;  j : ℕ;  hj : j < N 1
  --> ⊢ ∑ i ∈ range (N 2), |lagrange (2 * N 2) t i + (-1) ^ e * lagrange (2 * N 2) t (2 * N 2 - 1 - i)| ≤ Λ 2
  · grw [← lebesgue 2 (by simp) t, unfolded, ite_eq_right (lt_irrefl 2), sum_range_fold]
    --> ⊢ … ≤ ∑ i ∈ range (N 2), (|lagrange (2 * N 2) t i| + |lagrange (2 * N 2) t (2 * N 2 - 1 - i)|)
    exact sum_le_sum fun k _ => (abs_add_le _ _).trans (by simp)
  --> ⊢ chebError (N 0) (τ 0) * B 0 + Λ 0 * (chebError (N 1) (τ 1) * B 1 + Λ 1 * (chebError (2 * N 2) (τ 2) * B 2 + Λ 2 * ε)) = …
  · simp only [unfolded, sum_range_succ, prod_range_succ, Nat.reduceLT, reduceIte, sum_range_zero,
      prod_range_zero]
    --> ⊢ … = 0 + 1 * (chebError (N 0) (τ 0) * B 0) + 1 * Λ 0 * (chebError (N 1) (τ 1) * B 1) + 1 * Λ 0 * Λ 1 * (chebError (2 * N 2) (τ 2) * B 2) + 1 * Λ 0 * Λ 1 * Λ 2 * ε
    ring

end

end Jellium.Triangle

end Triangle.Chebyshev

section Triangle.Chart

/-! # Three cubes that hold all triangles

Let the sides be `r₀ ≤ r₁ ≤ r₂`. We put `r₀ = a b / h²`, `r₁ = b / (h k)²` and `r₂ = r₁ + s r₀`,
where `s = 1 - t²` and the sign of `t` is the orientation. In the charts 0, 1 and 2, the coordinates
`(x, y)` are `(a, b)`, `(a, k)` and `(h, k)`, and the other two are 1. Both run from 0 to 1.

| chart | its triangles | `r₀`     | `r₁`         | `r₀ / r₁` |
|-------|---------------|----------|--------------|-----------|
| 0     | `r₁ ≤ 1`      | `x y`    | `y`          | `x`       |
| 1     | `r₀ ≤ 1 ≤ r₁` | `x`      | `1 / y²`     | `x y²`    |
| 2     | `1 ≤ r₀`      | `1 / x²` | `1 / (x y)²` | `y²`      |

So the faces of the cubes include infinitely small, thin and large triangles. Even there, the
directions of the sides are analytic, and so are the short sides and the inverse roots of the long
ones. -/

open Finset Real
open scoped ComplexConjugate

namespace Jellium.Triangle

open Calculus

noncomputable section

section

variable {K : Type*} [Field K]

/-- The monomial with the exponents `a`, `b`, `h` and `k`, in the chart `c`. -/
def chartMonomial (c : ℕ) (x y : K) (a b h k : ℕ) : K :=
  x ^ (if c < 2 then a else h) * y ^ (if c = 0 then b else k)

/-- `r₀ / r₁`. -/
def ratio (c : ℕ) (x y : K) : K := chartMonomial c x y 1 0 0 2

/-- `r₂ / r₁`, if `r₀ / r₁ = ρ`. -/
def stretch (ρ t : K) : K := 1 + ρ * (1 - t ^ 2)

/-- Side `v` is short in the chart `c`. -/
abbrev IsShort (c v : ℕ) : Prop := c + min v 1 < 2

/-- Side `v` if it is short, and otherwise its inverse. -/
def side (c v : ℕ) (x y t : K) : K :=
  letI plain := if v = 0 then chartMonomial c x y 1 1 2 0 else chartMonomial c x y 0 1 2 2
  letI m := stretch (ratio c x y) t
  (if v = 2 ∧ c = 0 then plain * m else plain) / if v = 2 ∧ 0 < c then m else 1

/-- The cosine of the angle between the lines of the sides 1 and 0, 1 and 2, or 2 and 0. -/
def cosine (v : ℕ) (ρ t : K) : K :=
  letI lean := (1 - ρ) * (1 / stretch ρ t)
  1 - t ^ 2 * (if v = 0 then 1 + ρ + stretch ρ t else
    if v = 1 then ρ * (1 - lean) else 1 + lean) / 2

/-- Its sine is `t` times this, by Heron's formula. -/
def heron (root : K → K) (v : ℕ) (ρ t : K) : K := ρ ^ (v % 2) * (1 / stretch ρ t) ^ min v 1 *
  (root (2 - t ^ 2) * root (1 - ρ + stretch ρ t) * root (1 + ρ + stretch ρ t)) / 2

end

/-- The rotation by that angle. -/
def slant (v : ℕ) (ρ t : ℝ) : ℂ := ⟨cosine v ρ t, t * heron sqrt v ρ t⟩

/-- Its continuation to complex triangles. -/
def complexSlant (v : ℕ) (ρ t : ℂ) : ℂ := cosine v ρ t + t * heron (· ^ (2⁻¹ : ℂ)) v ρ t * .I

/-- The product of the bases up to `v` is 1 for a short side, and otherwise its inverse root. -/
def base (c v : ℕ) (x y t : ℝ) : ℝ := if v < 2 then chartMonomial c x y 0 0 (1 - v) v else
  if c = 0 then 1 else √(1 / stretch (ratio c x y) t)

/-- The product of powers of the directions of sides 0 and 2, and of their conjugates. -/
def phase (up down : ℕ → ℕ) (ρ t : ℝ) : ℂ :=
  ∏ v ∈ range 2, ((-1) ^ v * slant v ρ t) ^ up v * conj ((-1) ^ v * slant v ρ t) ^ down v

variable {c v : ℕ} {x y t ρ τ A : ℝ} {up down : ℕ → ℕ}

theorem chartMonomial_mem (hx : x ∈ Set.Icc 0 1) (hy : y ∈ Set.Icc 0 1) {a b h k : ℕ} :
    chartMonomial c x y a b h k ∈ Set.Icc 0 1 :=
  unitInterval.submonoid.mul_mem (pow_mem hx _) (pow_mem hy _)

theorem one_sub_sq_nonneg (ht : t ∈ Set.Icc (-1) 1) : 0 ≤ 1 - t ^ 2 := by nlinarith [ht.1, ht.2]

theorem one_le_stretch (hρ : 0 ≤ ρ) (ht : t ∈ Set.Icc (-1) 1) : 1 ≤ stretch ρ t :=
  le_add_of_nonneg_right (mul_nonneg hρ (one_sub_sq_nonneg ht))

theorem base_mem (hx : x ∈ Set.Icc 0 1) (hy : y ∈ Set.Icc 0 1) (ht : t ∈ Set.Icc (-1) 1) :
    base c v x y t ∈ Set.Icc 0 1 := by
  rw [base, one_div]
  --> ⊢ (if v < 2 then chartMonomial c x y 0 0 (1 - v) v else if c = 0 then 1 else √(stretch (ratio c x y) t)⁻¹) ∈ Set.Icc 0 1
  split_ifs
  --> h✝ : v < 2  ⊢ chartMonomial c x y 0 0 (1 - v) v ∈ Set.Icc 0 1
  exacts [chartMonomial_mem hx hy, by simp, ⟨sqrt_nonneg _,
    sqrt_le_one.2 (inv_le_one_of_one_le₀ (one_le_stretch (chartMonomial_mem hx hy).1 ht))⟩]

theorem radicands_nonneg (hρ : ρ ∈ Set.Icc 0 1) (ht : t ∈ Set.Icc (-1) 1) :
    0 ≤ 2 - t ^ 2 ∧ 0 ≤ 1 - ρ + stretch ρ t ∧ 0 ≤ 1 + ρ + stretch ρ t := by
  and_intros <;> linarith [one_sub_sq_nonneg ht, one_le_stretch hρ.1 ht, hρ.1, hρ.2]

theorem slant_eq (hρ : ρ ∈ Set.Icc 0 1) (ht : t ∈ Set.Icc (-1) 1) :
    slant v ρ t = complexSlant v ρ t := by
  push_cast [slant, complexSlant, Complex.mk_eq_add_mul_I, heron, sqrt_eq_rpow, Complex.ofReal_cpow,
    radicands_nonneg hρ ht]
  --> ⊢ ↑(cosine v ρ t) + ↑t * (↑ρ ^ (v % 2) * (1 / ↑(stretch ρ t)) ^ min v 1 * ((2 - ↑t ^ 2) ^ (1 / 2) * (1 - ↑ρ + ↑(stretch ρ t)) ^ (1 / 2) * (1 + ↑ρ + ↑(stretch ρ t)) ^ (1 / 2)) / 2) * Complex.I = cosine v ↑ρ ↑t + ↑t * (↑ρ ^ (v % 2) * (1 / stretch ↑ρ ↑t) ^ min v 1 * ((2 - ↑t ^ 2) ^ 2⁻¹ * (1 - ↑ρ + stretch ↑ρ ↑t) ^ 2⁻¹ * (1 + ↑ρ + stretch ↑ρ ↑t) ^ 2⁻¹) / 2) * Complex.I
  simp [cosine, stretch, apply_ite Complex.ofReal]

/-- Reflection inverts the three slants, and the first angle is the sum of the other two. -/
theorem complexSlant_spec {ρ t : ℂ} (ne : stretch ρ t ≠ 0) :
    (∀ v < 3, complexSlant v ρ t * complexSlant v ρ (-t) = 1) ∧
      complexSlant 0 ρ t = complexSlant 2 ρ t * complexSlant 1 ρ t := by
  have times (a b c d : ℂ) :
      (a + b * .I) * (c + d * .I) = a * c - b * d + (a * d + b * c) * .I := by
    linear_combination b * d * Complex.I_sq
  have sines (v w s) : letI H v := heron (· ^ (2⁻¹ : ℂ)) v ρ t; t * H v * (s * H w) =
      t * s * H 0 ^ 2 * ρ ^ (v % 2 + w % 2) / stretch ρ t ^ (min v 1 + min w 1) := by
    simp [heron]; ring
  simp only [complexSlant, times, sines, show ∀ f v, heron f v ρ (-t) = heron f v ρ t by
    simp [heron, stretch], Nat.forall_lt_succ_right]
  simp only [heron, mul_pow, div_pow, Complex.cpow_ofNat_inv_pow, cosine, stretch] at ne ⊢
  --> ne : 1 + ρ * (1 - t ^ 2) ≠ 0  ⊢ (long)
  and_intros <;> norm_num <;> field

theorem slant_neg : slant v ρ (-t) = conj (slant v ρ t) := by
  simp [Complex.ext_iff, slant, cosine, heron, stretch]

theorem norm_slant (hv : v < 2) (hρ : ρ ∈ Set.Icc 0 1) (ht : t ∈ Set.Icc (-1) 1) :
    ‖slant v ρ t‖ = 1 := by
  have one := (complexSlant_spec (ρ := ρ) (t := t) <| by
    --> ⊢ stretch ↑ρ ↑t ≠ 0
    simpa [stretch] using Complex.ofReal_ne_zero.2 (one_pos.trans_le (one_le_stretch hρ.1 ht)).ne'
    ).1 v (by omega)
  --> one : complexSlant v ↑ρ ↑t * complexSlant v (↑ρ) (-↑t) = 1
  rw [← Complex.ofReal_neg, ← slant_eq hρ ht, ← slant_eq hρ (by grind), slant_neg,
    Complex.mul_conj'] at one
  --> one : ↑‖slant v ρ t‖ ^ 2 = 1
  exact (pow_eq_one_iff_of_nonneg (norm_nonneg _) two_ne_zero).1 (mod_cast one)

theorem phase_neg : phase up down ρ (-t) = conj (phase up down ρ t) := by simp [phase, slant_neg]

theorem cis_arg {z : ℂ} (h : ‖z‖ = 1) : cis z.arg = z := by
  simpa [h, cis] using z.norm_mul_exp_arg_mul_I

theorem arg_slant (hv : v < 2) (hρ : ρ ∈ Set.Icc 0 1) (ht : t ∈ Set.Icc (-1) 1) (pos : 0 ≤ t) :
    (slant v ρ t).arg = arccos (cosine v ρ t) := by
  have unit := norm_slant hv hρ ht
  --> unit : ‖slant v ρ t‖ = 1
  obtain ⟨_, _⟩ := And.intro hρ.1 (one_le_stretch hρ.1 ht)
  --> left✝ : 0 ≤ ρ;  right✝ : 1 ≤ stretch ρ t
  rw [Complex.arg_of_im_nonneg_of_ne_zero _ (ne_zero_of_norm_ne_zero (by simp [unit])), unit,
    div_one]
  --> ⊢ arccos (slant v ρ t).re = arccos (cosine v ρ t)
  · rfl
  --> ⊢ 0 ≤ (slant v ρ t).im
  · exact mul_nonneg pos (by rw [heron]; /-> ⊢ 0 ≤ ρ ^ (v % 2) * (1 / stretch ρ t) ^ min v 1 * (√(2 - t ^ 2) * √(1 - ρ + stretch ρ t) * √(1 + ρ + stretch ρ t)) / 2 -/ positivity)

/-- The direction of side `2 * v`, relative to side 1. -/
def bearing (v : ℕ) (ρ t : ℝ) : ℝ := (slant v ρ t).arg + v * π

theorem cis_bearing (hv : v < 2) (hρ : ρ ∈ Set.Icc 0 1) (ht : t ∈ Set.Icc (-1) 1) :
    cis (bearing v ρ t) = (-1) ^ v * slant v ρ t := by
  rw [bearing, cis_add, cis_arg (norm_slant hv hρ ht), ← cis_pow, cis, Complex.exp_pi_mul_I,
    mul_comm]

theorem phase_eq (hρ : ρ ∈ Set.Icc 0 1) (ht : t ∈ Set.Icc (-1) 1) :
    phase up down ρ t = cis (∑ v ∈ range 2, (up v - down v) * bearing v ρ t) := by
  simp only [phase, prod_range_succ, sum_range_succ, ← cis_bearing _ hρ ht, Nat.reduceLT, conj_cis,
    cis_pow, prod_range_zero, sum_range_zero, one_mul, ← cis_add]
  --> ⊢ cis (↑(up 0) * bearing 0 ρ t + ↑(down 0) * -bearing 0 ρ t + (↑(up 1) * bearing 1 ρ t + ↑(down 1) * -bearing 1 ρ t)) = cis (0 + (↑(up 0) - ↑(down 0)) * bearing 0 ρ t + (↑(up 1) - ↑(down 1)) * bearing 1 ρ t)
  exact congrArg cis (by ring)

/-! ## The charts cover all triangles -/

/-- If the middle side is `1` and the shortest is `w`, some `t` gives the shape. -/
theorem exists_shape {w : ℂ} (short : ‖w‖ ≤ 1) (long : 1 ≤ ‖1 + w‖) : ∃ t ∈ Set.Icc (-1 : ℝ) 1,
    ‖1 + w‖ = 1 + ‖w‖ * (1 - t ^ 2) ∧ w = ‖w‖ * slant 0 ‖w‖ t := by
  -- The length of the third side fixes `t²`, and with it the cosine.
  obtain ⟨t, ht, eq⟩ := intermediate_value_Icc (f := fun t => 1 + ‖w‖ * (1 - t ^ 2))
    (show (-1 : ℝ) ≤ 0 by simp) (by fun_prop) (a := -1) (show ‖1 + w‖ ∈ _ by
      simpa [long] using norm_add_le 1 w)
  --> t : ℝ;  ht : t ∈ Set.Icc (-1) 0;  eq : (fun t => 1 + ‖w‖ * (1 - t ^ 2)) t = ‖1 + w‖
  replace ht := Set.Icc_subset_Icc_right zero_le_one ht
  --> ht : t ∈ Set.Icc (-1) 1
  have square (z : ℂ) : ‖z‖ ^ 2 = z.re ^ 2 + z.im ^ 2 := by
    rw [Complex.sq_norm, z.normSq_apply, sq, sq]
  have re : w.re = ‖w‖ * (slant 0 ‖w‖ t).re := by
    have := square (1 + w)
    --> this : ‖1 + w‖ ^ 2 = (1 + w).re ^ 2 + (1 + w).im ^ 2
    simp only [← eq, slant, cosine, stretch, ite_true, Complex.add_re, Complex.add_im,
      Complex.one_re, Complex.one_im] at this ⊢
    --> this : (1 + ‖w‖ * (1 - t ^ 2)) ^ 2 = (1 + w.re) ^ 2 + (0 + w.im) ^ 2
    --> ⊢ w.re = ‖w‖ * (1 - t ^ 2 * (1 + ‖w‖ + (1 + ‖w‖ * (1 - t ^ 2))) / 2)
    linear_combination (square w - this) / 2
  -- The sine is then right up to its sign, which we choose as that of `t`.
  have im : w.im ^ 2 = (‖w‖ * (slant 0 ‖w‖ t).im) ^ 2 := by
    have := norm_slant two_pos ⟨norm_nonneg w, short⟩ ht ▸ square (slant 0 ‖w‖ t)
    --> this : 1 ^ 2 = (slant 0 ‖w‖ t).re ^ 2 + (slant 0 ‖w‖ t).im ^ 2
    linear_combination ‖w‖ ^ 2 * this - square w - congr($re ^ 2)
  obtain im | im := sq_eq_sq_iff_eq_or_eq_neg.1 im
  --> im : w.im = ‖w‖ * (slant 0 ‖w‖ t).im
  · exact ⟨t, ht, eq.symm, Complex.ext (by simpa) (by simpa)⟩
  --> im : w.im = -(‖w‖ * (slant 0 ‖w‖ t).im)
  · exact ⟨-t, by grind, by simp [← eq], Complex.ext (by simpa [slant_neg]) (by simpa [slant_neg])⟩

/-- Side `v` has the length `r` at this point of a chart. -/
def HasSide (c v : ℕ) (x y t r : ℝ) : Prop :=
  if IsShort c v then side c v x y t = r else 0 < r ∧ side c v x y t = r⁻¹

/-- For any shape, and any length `r` of the middle side, some chart has that triangle. -/
theorem exists_size {r : ℝ} (hρ : ρ ∈ Set.Icc 0 1) (hr : 0 ≤ r) (ht : t ∈ Set.Icc (-1) 1) :
    ∃ c < 3, ∃ x ∈ Set.Icc 0 1, ∃ y ∈ Set.Icc 0 1, ratio c x y = ρ ∧ HasSide c 0 x y t (ρ * r) ∧
      HasSide c 1 x y t r ∧ HasSide c 2 x y t ((1 + ρ * (1 - t ^ 2)) * r) := by
  have := one_sub_sq_nonneg ht
  --> this : 0 ≤ 1 - t ^ 2
  have root {x : ℝ} (h : 1 < x) : √x⁻¹ ∈ Set.Icc 0 1 :=
    ⟨sqrt_nonneg _, sqrt_le_one.2 (inv_le_one_of_one_le₀ h.le)⟩
  have nonneg := hρ.1
  --> nonneg : 0 ≤ ρ
  have long : 0 < 1 + ρ * (1 - t ^ 2) := by positivity
  obtain small | large := le_or_gt r 1
  --> small : r ≤ 1
  · exact ⟨0, by simp, ρ, hρ, r, ⟨hr, small⟩, by
      --> ⊢ ratio 0 ρ r = ρ ∧ HasSide 0 0 ρ r t (ρ * r) ∧ HasSide 0 1 ρ r t r ∧ HasSide 0 2 ρ r t ((1 + ρ * (1 - t ^ 2)) * r)
      simp [HasSide, IsShort, side, stretch, ratio, chartMonomial, mul_comm r]⟩
  --> large : 1 < r
  have pos := one_pos.trans large
  --> pos : 0 < r
  obtain thin | thick := le_or_gt (ρ * r) 1
  --> thin : ρ * r ≤ 1
  · exact ⟨1, by simp, ρ * r, ⟨by positivity, thin⟩, _, root large, by
      --> ⊢ ratio 1 (ρ * r) √r⁻¹ = ρ ∧ HasSide 1 0 (ρ * r) (√r⁻¹) t (ρ * r) ∧ HasSide 1 1 (ρ * r) (√r⁻¹) t r ∧ HasSide 1 2 (ρ * r) (√r⁻¹) t ((1 + ρ * (1 - t ^ 2)) * r)
      simp [HasSide, IsShort, side, stretch, ratio, chartMonomial, div_eq_mul_inv, pos.ne', *]⟩
  --> thick : 1 < ρ * r
  have pos' : 0 < ρ := by nlinarith
  exact ⟨2, by simp, _, root thick, √ρ, ⟨sqrt_nonneg _, sqrt_le_one.2 hρ.2⟩, by
    --> ⊢ ratio 2 √(ρ * r)⁻¹ √ρ = ρ ∧ HasSide 2 0 (√(ρ * r)⁻¹) (√ρ) t (ρ * r) ∧ HasSide 2 1 (√(ρ * r)⁻¹) (√ρ) t r ∧ HasSide 2 2 (√(ρ * r)⁻¹) (√ρ) t ((1 + ρ * (1 - t ^ 2)) * r)
    simp [HasSide, IsShort, side, stretch, ratio, chartMonomial, div_eq_mul_inv, mul_pow, pos'.ne',
      *]⟩

/-- **Every triangle is in a chart.** -/
theorem exists_chart {z : ℕ → ℂ} (closed : z 0 + z 1 + z 2 = 0) (short : ‖z 0‖ ≤ ‖z 1‖)
    (long : ‖z 1‖ ≤ ‖z 2‖) :
    ∃ c < 3, ∃ x ∈ Set.Icc 0 1, ∃ y ∈ Set.Icc 0 1, ∃ t ∈ Set.Icc (-1) 1, ∃ φ : ℕ → ℝ,
      (∀ v < 2, φ (2 * v) = bearing v (ratio c x y) t + φ 1) ∧
        ∀ v < 3, z v = ‖z v‖ * cis (φ v) ∧ HasSide c v x y t ‖z v‖ := by
  -- Divide by the middle side, and choose first the shape and then the size.
  obtain ⟨w, first, hw, hw'⟩ : ∃ w, z 0 = w * z 1 ∧ ‖w‖ ≤ 1 ∧ 1 ≤ ‖1 + w‖ := by
    obtain zero | ne := eq_or_ne (z 1) 0
    --> zero : z 1 = 0
    · exact ⟨0, by simpa [zero] using short⟩
    --> ne : z 1 ≠ 0
    · exact ⟨z 0 / z 1, by simp [one_add_div, div_le_one, one_le_div, add_comm (z 1),
        eq_neg_of_add_eq_zero_left closed, ne, short, long]⟩
  have last : z 2 = -((1 + w) * z 1) := by linear_combination closed - first
  have hρ : ‖w‖ ∈ Set.Icc 0 1 := ⟨norm_nonneg w, hw⟩
  obtain ⟨t, ht, norm, polar⟩ := exists_shape hw hw'
  --> t : ℝ;  ht : t ∈ Set.Icc (-1) 1;  norm : ‖1 + w‖ = 1 + ‖w‖ * (1 - t ^ 2)
  --> polar : w = ↑‖w‖ * slant 0 ‖w‖ t
  obtain ⟨c, hc, x, hx, y, hy, eq, sides⟩ := exists_size hρ (norm_nonneg (z 1)) ht
  --> c : ℕ;  hc : c < 3;  x : ℝ;  hx : x ∈ Set.Icc 0 1;  y : ℝ;  hy : y ∈ Set.Icc 0 1
  --> eq : ratio c x y = ‖w‖
  --> sides : HasSide c 0 x y t (‖w‖ * ‖z 1‖) ∧ HasSide c 1 x y t ‖z 1‖ ∧ HasSide c 2 x y t ((1 + ‖w‖ * (1 - t ^ 2)) * ‖z 1‖)
  have polar' : 1 + w = ‖1 + w‖ * slant 1 ‖w‖ t := by
    have := one_sub_sq_nonneg ht
    --> this : 0 ≤ 1 - t ^ 2
    conv_lhs => rw [polar]
    --> ⊢ 1 + ↑‖w‖ * slant 0 ‖w‖ t = ↑‖1 + w‖ * slant 1 ‖w‖ t
    apply Complex.ext <;> simp [slant] <;>
      simp [norm, cosine, heron, stretch] <;> field
  have middle : ‖z 1‖ * cis (z 1).arg = z 1 := Complex.norm_mul_exp_arg_mul_I _
  refine ⟨c, hc, x, hx, y, hy, t, ht,
    fun v => if v = 1 then (z 1).arg else bearing (v / 2) ‖w‖ t + (z 1).arg, by simp [eq],
    fun v hv => ?_⟩
  --> v : ℕ;  hv : v < 3
  --> ⊢ z v = ↑‖z v‖ * cis ((fun v => if v = 1 then (z 1).arg else bearing (v / 2) ‖w‖ t + (z 1).arg) v) ∧ HasSide c v x y t ‖z v‖
  rw [← norm] at sides
  --> sides : HasSide c 0 x y t (‖w‖ * ‖z 1‖) ∧ HasSide c 1 x y t ‖z 1‖ ∧ HasSide c 2 x y t (‖1 + w‖ * ‖z 1‖)
  interval_cases v <;> simp [first, last, sides, cis_add, cis_bearing _ hρ ht,
    mul_mul_mul_comm _ (‖z 1‖ : ℂ), middle, ← polar, ← polar']

/-- This is the property for which the bases were chosen. -/
theorem sq_prod_base (hc : c < 3) (hv : v < 3) (hρ : 0 ≤ ratio c x y) (ht : t ∈ Set.Icc (-1) 1) :
    (∏ i ∈ range (v + 1), base c i x y t) ^ 2 = if IsShort c v then 1 else side c v x y t := by
  have := zero_le_one.trans (one_le_stretch hρ ht)
  --> this : 0 ≤ stretch (ratio c x y) t
  interval_cases c <;> interval_cases v <;>
    simp [prod_range_succ, IsShort, base, side, chartMonomial, mul_pow, div_eq_mul_inv, this]

/-! ## Kernels in the charts -/

/-- The arctangent of a side, given the side or its inverse. -/
def sideAngle (c v : ℕ) (ξ : ℝ) : ℝ := if IsShort c v then arctan ξ else π / 2 - arctan ξ

/-- A kernel without its phase. -/
def amplitude (P : Profile) (θ : ℝ) : ℝ := √(cos θ) ^ P.order * P.radial θ

/-- The same in a chart, and without its decay if the side is long. -/
def curve (P : Profile) (c v : ℕ) (ξ : ℝ) : ℝ :=
  P.radial (sideAngle c v ξ) * (1 / √√(1 + ξ ^ 2)) ^ P.order

theorem abs_decay_le (ξ : ℝ) : |1 / √√(1 + ξ ^ 2)| ≤ 1 := by
  grw [abs_of_nonneg (by positivity), ← sq_nonneg ξ]
  --> ⊢ 1 / √√(1 + 0) ≤ 1
  simp

theorem abs_curve_le (P : Profile) (ξ : ℝ) :
    |curve P c v ξ| ≤ ∑ k ∈ range (P.degree + 1), |P.coeff k| := by
  grw [curve, abs_mul, abs_pow, abs_decay_le, one_pow, mul_one, Profile.radial, abs_sum_le_sum_abs]
  --> ⊢ ∑ i ∈ range (P.degree + 1), |P.coeff i * cos ((2 * ↑i - ↑P.degree) * sideAngle c v ξ - ↑P.spin * (π / 2))| ≤ …
  exact sum_le_sum fun k _ => by grw [abs_mul, abs_cos_le_one, mul_one]

/-- A profile is its curve times powers of the bases, which carry all its decay. -/
theorem HasSide.amplitude_eq {r : ℝ} (h : HasSide c v x y t r) (hc : c < 3) (hv : v < 3)
    (hx : x ∈ Set.Icc 0 1) (hy : y ∈ Set.Icc 0 1) (ht : t ∈ Set.Icc (-1) 1) (P : Profile) :
    amplitude P (arctan r) = (∏ i ∈ range 3, base c i x y t ^ if i ≤ v then P.order else 0) *
      curve P c v (side c v x y t) := by
  simp only [pow_ite, pow_zero, ← prod_filter, prod_pow]
  --> ⊢ amplitude P (arctan r) = (∏ x_1 ∈ range 3 with x_1 ≤ v, base c x_1 x y t) ^ P.order * curve P c v (side c v x y t)
  rw [show {i ∈ range 3 | i ≤ v} = range (v + 1) by grind,
    ← sqrt_sq (prod_nonneg fun i _ => (base_mem (v := i) hx hy ht).1),
    sq_prod_base hc hv (chartMonomial_mem hx hy).1 ht, amplitude, curve, sideAngle]
  --> ⊢ √(cos (arctan r)) ^ P.order * P.radial (arctan r) = √(if IsShort c v then 1 else side c v x y t) ^ P.order * (P.radial (if IsShort c v then arctan (side c v x y t) else π / 2 - arctan (side c v x y t)) * (1 / √√(1 + side c v x y t ^ 2)) ^ P.order)
  rw [HasSide] at h
  --> h : if IsShort c v then side c v x y t = r else 0 < r ∧ side c v x y t = r⁻¹
  split_ifs at h ⊢
  --> h✝ : IsShort c v;  h : side c v x y t = r
  --> ⊢ … = √1 ^ P.order * (P.radial (arctan (side c v x y t)) * …)
  · simp [h, cos_arctan, mul_comm]
  --> h✝ : ¬IsShort c v;  h : 0 < r ∧ side c v x y t = r⁻¹
  --> ⊢ … = √(side c v x y t) ^ P.order * (P.radial (π / 2 - arctan (side c v x y t)) * …)
  · rw [h.2, show arctan r = π / 2 - arctan r⁻¹ by simp [arctan_inv_of_pos h.1], cos_pi_div_two_sub,
      sin_arctan, sqrt_div' _ (sqrt_nonneg _)]
    --> ⊢ (√r⁻¹ / √√(1 + r⁻¹ ^ 2)) ^ P.order * P.radial (π / 2 - arctan r⁻¹) = √r⁻¹ ^ P.order * (P.radial (π / 2 - arctan r⁻¹) * (1 / √√(1 + r⁻¹ ^ 2)) ^ P.order)
    ring

variable {f : ℝ → ℝ}

/-- A bound on `cis f` bounds the cosines of all its multiples. -/
protected theorem Tame.cos (h : Tame τ (fun u => cis (f u)) A) (m n : ℕ) (shift : ℝ) :
    Tame τ (fun u => (cos ((m - n) * f u - shift) : ℝ)) (A ^ m.dist n) := by
  wlog le : n ≤ m generalizing m n shift
  --> this : ∀ (m n : ℕ) (shift : ℝ), n ≤ m → Tame τ (fun u => ↑(cos ((↑m - ↑n) * f u - shift))) (A ^ m.dist n)
  --> le : ¬n ≤ m
  · exact (this n m (-shift) (by omega)).congr (fun u _ => by rw [← cos_neg]; /-> u : ℝ;  x✝ : u ∈ Set.Icc (-1) 1  ⊢ ↑(cos (-((↑n - ↑m) * f u - -shift))) = ↑(cos ((↑m - ↑n) * f u - shift)) -/ ring_nf)
      (by rw [Nat.dist_comm])
  --> le : n ≤ m
  exact ((h.pow (m - n)).mul (.const (cis (-shift)))).re.congr
    (fun u _ => by rw [cis_pow, ← cis_add, cis_re, Nat.cast_sub le]; /-> u : ℝ;  x✝ : u ∈ Set.Icc (-1) 1  ⊢ ↑(cos ((↑m - ↑n) * f u + -shift)) = ↑(cos ((↑m - ↑n) * f u - shift)) -/ rfl)
    (by simp [Nat.dist_eq_sub_of_le_right le])

/-- Kernels have poles at `±i`. Adding an angle to the arctangent of the side leaves them there. -/
protected theorem Tame.curve (h : Tame τ (f ·) y) (hy : y < 1) (hx : 0 ≤ x) (lt : x * y < 1)
    (P : Profile) : letI root := 1 / √√(1 - y ^ 2)
    Tame τ (fun u => curve P c v ((x + f u) / (1 - x * f u)))
      ((∑ k ∈ range (P.degree + 1), |P.coeff k| * ((1 + y) * root ^ 2) ^ (2 * k).dist P.degree) *
        (√2 * root) ^ P.order) := by
  have small {u} (hu : u ∈ Set.Icc (-1) 1) : |f u| ≤ y := by simpa using h.mem hu
  have apart {u} (hu : u ∈ Set.Icc (-1) 1) : x * f u < 1 := by grw [le_abs_self (f u), small hu, lt]
  have wide : 0 < 1 - y ^ 2 := by nlinarith [(abs_nonneg _).trans (small (u := 0) (by simp))]
  have power {r : ℝ} (hr : 0 ≤ r) : r ^ (-1 / 4 : ℝ) = 1 / √√r := by
    norm_num [sqrt_eq_rpow, ← rpow_mul hr, rpow_neg hr]
  have root : Tame τ (fun u => (1 / √√(1 + f u ^ 2) : ℝ)) (1 / √√(1 - y ^ 2)) := by
    simp (disch := positivity) only [← power]
    --> ⊢ Tame τ (fun u => ↑((1 + f u ^ 2) ^ (-1 / 4))) ((1 - y ^ 2) ^ (-1 / 4))
    exact .one_add_rpow (mod_cast h.pow 2) (sub_pos.1 wide) _ fun r hr =>
      rpow_le_rpow_of_nonpos wide hr.1 (by norm_num)
  have rest : Tame τ (fun u => √(1 + -x * f u)) √2 := by
    simp only [sqrt_eq_rpow]
    --> ⊢ Tame τ (fun u => ↑((1 + -x * f u) ^ (1 / 2))) (2 ^ (1 / 2))
    exact .one_add_rpow (by simpa [abs_of_nonneg hx] using h.smul (-x)) lt _ fun r hr =>
      rpow_le_rpow (by linarith [hr.1]) (by linarith [hr.2]) (by simp)
  -- By the addition formula, both the decay and the phase split into factors in `x` and in `f`.
  let ξ u := (x + f u) / (1 - x * f u)
  have decay : Tame τ (fun u => (1 / √√(1 + ξ u ^ 2) : ℝ)) (√2 * (1 / √√(1 - y ^ 2))) := by
    refine ((rest.mul root).smul _).congr (fun u hu => ?_) (by grw [abs_decay_le x, one_mul])
    --> u : ℝ;  hu : u ∈ Set.Icc (-1) 1
    --> ⊢ ↑(1 / √√(1 + x ^ 2)) * (↑√(1 + -x * f u) * ↑(1 / √√(1 + f u ^ 2))) = ↑(1 / √√(1 + ξ u ^ 2))
    have pos := sub_pos.2 (apart hu)
    --> pos : 0 < 1 - x * f u
    rw [show 1 + ξ u ^ 2 = (1 + x ^ 2) * (1 + f u ^ 2) / (1 - x * f u) ^ 2 by unfold ξ; /-> ⊢ 1 + ((x + f u) / (1 - x * f u)) ^ 2 = (1 + x ^ 2) * (1 + f u ^ 2) / (1 - x * f u) ^ 2 -/ field]
    --> ⊢ … = ↑(1 / √√((1 + x ^ 2) * (1 + f u ^ 2) / (1 - x * f u) ^ 2))
    simp (disch := positivity) [sqrt_mul, ← sub_eq_add_neg]
    --> ⊢ (↑√√(1 + x ^ 2))⁻¹ * (↑√(1 - x * f u) * (↑√√(1 + f u ^ 2))⁻¹) = ↑√(1 - x * f u) / (↑√√(1 + x ^ 2) * ↑√√(1 + f u ^ 2))
    ring
  have turn : Tame τ (fun u => cis (arctan (ξ u))) ((1 + y) * (1 / √√(1 - y ^ 2)) ^ 2) := by
    refine ((Tame.const (cis (arctan x))).mul <|
      ((Tame.const 1).add (h.mul (.const .I))).mul (root.pow 2)).congr (fun u hu => ?_) (by simp)
    --> u : ℝ;  hu : u ∈ Set.Icc (-1) 1
    --> ⊢ cis (arctan x) * ((1 + ↑(f u) * Complex.I) * ↑(1 / √√(1 + f u ^ 2)) ^ 2) = cis (arctan (ξ u))
    rw [← arctan_add (apart hu), cis_add, ← Complex.ofReal_pow]
    --> ⊢ cis (arctan x) * ((1 + ↑(f u) * Complex.I) * ↑((1 / √√(1 + f u ^ 2)) ^ 2)) = cis (arctan x) * cis (arctan (f u))
    congr 1
    --> ⊢ (1 + ↑(f u) * Complex.I) * ↑((1 / √√(1 + f u ^ 2)) ^ 2) = cis (arctan (f u))
    simp [Complex.ext_iff, cos_arctan, sin_arctan, div_eq_mul_inv, -Complex.ofReal_inv]
  have angle : Tame τ (fun u => cis (sideAngle c v (ξ u)))
      ((1 + y) * (1 / √√(1 - y ^ 2)) ^ 2) := by
    unfold sideAngle
    --> ⊢ Tame τ (fun u => cis (if IsShort c v then arctan (ξ u) else π / 2 - arctan (ξ u))) ((1 + y) * (1 / √√(1 - y ^ 2)) ^ 2)
    split
    --> h✝ : IsShort c v  ⊢ Tame τ (fun u => cis (arctan (ξ u))) ((1 + y) * (1 / √√(1 - y ^ 2)) ^ 2)
    exacts [turn, ((Tame.const (cis (π / 2))).mul turn.star).congr
      (fun _ _ => by rw [conj_cis, ← cis_add]; rfl) (by simp)]
  exact ((Tame.sum fun k _ => (angle.cos (2 * k) P.degree (P.spin * (π / 2))).smul (P.coeff k)).mul
    (decay.pow P.order)).congr (fun _ _ => by simp [curve, Profile.radial, ξ]) le_rfl

/-! ## Complex triangles -/

/-- The roots in Heron's formula are analytic at this shape. -/
def IsRegularShape (ρ t : ℂ) : Prop := 0 < (stretch ρ t).re ∧ 0 < (2 - t ^ 2).re ∧
  0 < (1 - ρ + stretch ρ t).re ∧ 0 < (1 + ρ + stretch ρ t).re

/-- The continuation of a phase, times `I ^ q`. -/
def complexPhase (up down : ℕ → ℕ) (q : ℕ) (ρ t : ℂ) : ℂ := (∏ v ∈ range 2,
  ((-1) ^ v * complexSlant v ρ t) ^ up v * ((-1) ^ v * complexSlant v ρ (-t)) ^ down v) * .I ^ q

/-- That of its real part. -/
def ripple (up down : ℕ → ℕ) (q : ℕ) (ρ t : ℂ) : ℂ :=
  (complexPhase up down q ρ t + complexPhase down up (3 * q) ρ t) / 2

theorem ripple_ofReal (hρ : ρ ∈ Set.Icc 0 1) (ht : t ∈ Set.Icc (-1) 1) (q : ℕ) :
    ripple up down q ρ t = (phase up down ρ t * .I ^ q).re := by
  simp only [ripple, complexPhase, ← Complex.ofReal_neg, ← slant_eq hρ ht,
    ← slant_eq (t := -t) hρ (by grind), slant_neg, Complex.re_eq_add_conj]
  --> ⊢ ((∏ x ∈ range 2, ((-1) ^ x * slant x ρ t) ^ up x * ((-1) ^ x * (starRingEnd ℂ) (slant x ρ t)) ^ down x) * Complex.I ^ q + (∏ x ∈ range 2, ((-1) ^ x * slant x ρ t) ^ down x * ((-1) ^ x * (starRingEnd ℂ) (slant x ρ t)) ^ up x) * Complex.I ^ (3 * q)) / 2 = (phase up down ρ t * Complex.I ^ q + (starRingEnd ℂ) (phase up down ρ t * Complex.I ^ q)) / 2
  simp [phase, pow_mul, mul_comm (_ ^ down _)]

theorem IsRegularShape.analyticAt_ripple {E : Type*} [NormedAddCommGroup E] [NormedSpace ℂ E]
    {ρ t : E → ℂ} {z : E} (h : IsRegularShape (ρ z) (t z)) (hρ : AnalyticAt ℂ ρ z)
    (ht : AnalyticAt ℂ t z) (q : ℕ) : AnalyticAt ℂ (fun z => ripple up down q (ρ z) (t z)) z := by
  obtain ⟨pos, _, _, _⟩ := h
  --> pos : 0 < (stretch (ρ z) (t z)).re;  left✝¹ : 0 < (2 - t z ^ 2).re
  --> left✝ : 0 < (1 - ρ z + stretch (ρ z) (t z)).re;  right✝ : 0 < (1 + ρ z + stretch (ρ z) (t z)).re
  simp only [ripple, complexPhase, prod_range_succ, prod_range_zero, complexSlant, cosine, heron,
    stretch, neg_sq, one_ne_zero, reduceIte]
  fun_prop (disch :=
    first | exact two_ne_zero | exact Complex.ne_zero_of_re_pos pos | exact .inl ‹_›)

/-- The depths of the cosines bound the imaginary parts of the angles. Opposite spins of the
shortest and the longest side feel only the angle between those two. -/
theorem norm_ripple_le {ρ t : ℂ} {σ : ℕ → ℝ} (ne : stretch ρ t ≠ 0)
    (mem : ∀ v < 3, cosine v ρ t ∈ ellipse (σ v)) (q : ℕ) :
    letI paired (a b : ℕ) := (a - b : ℕ) * |σ 0| + (b - a : ℕ) * |σ 1| + (min a b : ℕ) * |σ 2|
    ‖ripple up down q ρ t‖ ≤ cosh (paired (up 0) (down 1) + paired (down 0) (up 1)) := by
  obtain ⟨inverse, sum⟩ := complexSlant_spec ne
  --> inverse : ∀ v < 3, complexSlant v ρ t * complexSlant v ρ (-t) = 1
  --> sum : complexSlant 0 ρ t = complexSlant 2 ρ t * complexSlant 1 ρ t
  obtain ⟨L, hL⟩ : ∃ L : ℕ → ℝ, ∀ v < 3, |L v| ≤ |σ v| ∧ ‖complexSlant v ρ t‖ = exp (L v) ∧
      ‖complexSlant v ρ (-t)‖ = exp (-L v) := by
    refine ⟨(log ‖complexSlant · ρ t‖), fun v hv => ⟨abs_log_norm_le (inverse v hv) ?_, ?_⟩⟩
    --> v : ℕ;  hv : v < 3  ⊢ (complexSlant v ρ t + complexSlant v ρ (-t)) / 2 ∈ ellipse (σ v)
    · convert mem v hv using 1
      --> ⊢ (complexSlant v ρ t + complexSlant v ρ (-t)) / 2 = cosine v ρ t
      simp only [complexSlant, cosine, heron, stretch, neg_sq]
      ring
    --> v : ℕ;  hv : v < 3
    --> ⊢ ‖complexSlant v ρ t‖ = rexp ((fun x => log ‖complexSlant x ρ t‖) v) ∧ ‖complexSlant v ρ (-t)‖ = rexp (-(fun x => log ‖complexSlant x ρ t‖) v)
    · simp [exp_neg, exp_log, left_ne_zero_of_mul_eq_one (inverse v hv),
        eq_inv_of_mul_eq_one_right (inverse v hv)]
  replace sum : L 0 = L 2 + L 1 := by simpa [hL, ← exp_add] using congrArg norm sum
  have size (up down q) : ‖complexPhase up down q ρ t‖ =
      exp (up 0 * L 0 - down 1 * L 1 - (down 0 * L 0 - up 1 * L 1)) := by
    simp [complexPhase, prod_range_succ, hL, ← exp_nat_mul, ← exp_add]
    --> ⊢ ↑(up 0) * L 0 + -(↑(down 0) * L 0) + (↑(up 1) * L 1 + -(↑(down 1) * L 1)) = ↑(up 0) * L 0 - ↑(down 1) * L 1 - (↑(down 0) * L 0 - ↑(up 1) * L 1)
    ring
  have pair (a b : ℕ) : |a * L 0 - b * L 1| ≤
      (a - b : ℕ) * |σ 0| + (b - a : ℕ) * |σ 1| + (min a b : ℕ) * |σ 2| := by
    grw [show _ - _ = (a - b : ℕ) * L 0 - (b - a : ℕ) * L 1 + (min a b : ℕ) * L 2 by
      obtain le | le := le_total a b <;> simp [le, sum] <;> ring, abs_add_le, abs_sub]
    --> ⊢ |↑(a - b) * L 0| + |↑(b - a) * L 1| + |↑(min a b) * L 2| ≤ …
    simp only [abs_mul, Nat.abs_cast]
    --> ⊢ ↑(a - b) * |L 0| + ↑(b - a) * |L 1| + ↑(min a b) * |L 2| ≤ …
    gcongr _ * ?_ + _ * ?_ + _ * ?_ <;> simp [hL]
  grw [ripple, norm_div, norm_add_le, size, size, ← neg_sub (up 0 * L 0 - _) (_ - _),
    Complex.norm_two, ← cosh_eq, cosh_le_cosh, abs_sub, pair, pair]
  --> ⊢ ↑(up 0 - down 1) * |σ 0| + ↑(down 1 - up 0) * |σ 1| + ↑(min (up 0) (down 1)) * |σ 2| + (↑(down 0 - up 1) * |σ 0| + ↑(up 1 - down 0) * |σ 1| + ↑(min (down 0) (up 1)) * |σ 2|) ≤ |… + …|
  exact le_abs_self _

end

end Jellium.Triangle

end Triangle.Chart

/-! # Part 8. Reading the steps of the certificate

These sections refer to `numerics.py`, and are best read beside it. Lean sees its functions under
the same names, as the checker prints them. A structure named `…Facts` lists the
assertions of one of its parts, and the theorems say what those mean. **Read the last section
first**, since it has the goal. The others do four jobs:

* *Algebra.* The checker expands polynomials, and finds that one long identity holds (`NodeFacts`).
  Their variables, the *atoms*, stand for kernels, marks and derivatives of `log ψ` (`AtomFacts`).
  So each polynomial stands for a sum over the electrons (`FormulaFacts`).
* *Kernels of three electrons.* The paper's basis `w` is made of *arms* (`ArmFacts`). A sum of
  products `w (xᵢⱼ) w′ (xᵢₖ)` is a *line*, and with derivatives on its arms it is a *fork*. The
  identity treats each as one atom (`LineFacts`, `ForkFacts`).
* *Positive matrices.* Along a ray, a product of kernels is a trigonometric polynomial, or *profile*
  (`ProfileFacts`). So the matrices of pairs and waves become real *sheets* of one variable, which
  the checker tests in pieces (`SheetFacts`, `MatrixFacts`). A star's is constant (`StarFacts`).
* *Steps.* Each is then a rule (`EquationFacts`, `CrowdingFacts`), or nonnegative (`SquareFacts`).
-/

section Calculus.NodeFacts

/-! # Polynomials, as the checker expands them

The value of an expression is the sum of the terms that the checker lists for it. We show that this
respects sums, products, substitutions and derivatives, and that an identity has the value zero. If
it is long, the checker sorts its terms. We need not know how: it is enough that the running total
of the coefficients is zero wherever the atoms change.

The checker's language has only numbers. So an expression is a natural number, its *node*, and so is
a variable, or *atom*. Here the atoms take values in any commutative algebra, and
`Calculus.AtomFacts` says what they mean. The one long identity is the *ledger*, which says that the
certificate adds up to the energy minus the bound. See the parts `nodes` and `ledger` of
`numerics.py`. -/

open Finset Numerics

namespace Jellium.Calculus

theorem couple_succ (a b : ℕ) : couple (a + 1) b = 2 * couple a b + 1 := by
  have : 0 < 2 ^ a * (2 * b + 1) := by positivity
  rw [couple, couple, pow_succ', mul_assoc]
  --> ⊢ 2 * (2 ^ a * (2 * b + 1)) - 1 = 2 * (2 ^ a * (2 * b + 1) - 1) + 1
  omega

/-- `couple` codes two numbers as one. -/
@[simp] theorem couple_spec (a b : ℕ) : couple_left (couple a b) = a ∧
    couple_right (couple a b) = b ∧ a ≤ couple a b ∧ b ≤ couple a b := by
  induction a with rw [couple_left, couple_right]
  --> ⊢ (if couple 0 b % 2 = 0 then 0 else couple_left (couple 0 b / 2) + 1) = 0 ∧ (if couple 0 b % 2 = 0 then couple 0 b / 2 else couple_right (couple 0 b / 2)) = b ∧ 0 ≤ couple 0 b ∧ b ≤ couple 0 b
  | zero => simp [couple]; /-> ⊢ b ≤ 2 * b -/ omega
  --> ih : couple_left (couple a b) = a ∧ couple_right (couple a b) = b ∧ a ≤ couple a b ∧ b ≤ couple a b
  --> ⊢ (if couple (a + 1) b % 2 = 0 then 0 else couple_left (couple (a + 1) b / 2) + 1) = a + 1 ∧ (if couple (a + 1) b % 2 = 0 then couple (a + 1) b / 2 else couple_right (couple (a + 1) b / 2)) = b ∧ a + 1 ≤ couple (a + 1) b ∧ b ≤ couple (a + 1) b
  | succ a ih => simp [couple_succ, Nat.mul_add_div, ih]; /-> ⊢ a ≤ 2 * couple a b ∧ b ≤ 2 * couple a b + 1 -/ omega

/-- `node_find` serves as the constructor of expressions. It has the right fields whatever the data
list, so the proof never has to ask whether a node exists. -/
theorem node_find_spec (kind a b : ℕ) (h : kind < 8 := by omega) : letI n := node_find kind a b
    node_kind n = kind ∧ node_a n = a ∧ node_b n = b ∧ (kind < 3 ∨ a < n) ∧ (kind < 5 ∨ b < n) := by
  dsimp only [node_find]
  split_ifs with found
  --> found : node_kind (node_guess kind a b) = kind ∧ node_a (node_guess kind a b) = a ∧ node_b (node_guess kind a b) = b ∧ (kind < 3 ∨ a < node_guess kind a b) ∧ (kind < 5 ∨ b < node_guess kind a b)
  --> ⊢ node_kind (node_guess kind a b) = kind ∧ node_a (node_guess kind a b) = a ∧ node_b (node_guess kind a b) = b ∧ (kind < 3 ∨ a < node_guess kind a b) ∧ (kind < 5 ∨ b < node_guess kind a b)
  · exact found
  --> found : ¬(node_kind (node_guess kind a b) = kind ∧ node_a (node_guess kind a b) = a ∧ node_b (node_guess kind a b) = b ∧ (kind < 3 ∨ a < node_guess kind a b) ∧ (kind < 5 ∨ b < node_guess kind a b))
  --> ⊢ node_kind (node_count + 8 * couple a b + kind) = kind ∧ node_a (node_count + 8 * couple a b + kind) = a ∧ node_b (node_count + 8 * couple a b + kind) = b ∧ (kind < 3 ∨ a < node_count + 8 * couple a b + kind) ∧ (kind < 5 ∨ b < node_count + 8 * couple a b + kind)
  have := couple_spec a b
  --> this : couple_left (couple a b) = a ∧ couple_right (couple a b) = b ∧ a ≤ couple a b ∧ b ≤ couple a b
  simp [node_kind, node_a, node_b, add_assoc, Nat.mul_add_div, Nat.div_eq_of_lt h]
  --> ⊢ kind < 8 ∧ (kind < 3 ∨ a < node_count + (8 * couple a b + kind)) ∧ (kind < 5 ∨ b < node_count + (8 * couple a b + kind))
  omega

/-- A sum over an index with two digits. -/
theorem sum_range_mul_div_mod {M : Type*} [AddCommMonoid M] (m n : ℕ) (f : ℕ → ℕ → M) :
    ∑ t ∈ range (m * n), f (t / n) (t % n) = ∑ a ∈ range m, ∑ b ∈ range n, f a b := by
  simp only [sum_range, ← Fintype.sum_prod_type']
  exact finProdFinEquiv.symm.sum_comp fun p : Fin m × Fin n => f p.1 p.2

/-- This tells `simp` the bound on an index. -/
@[to_additive /-- This tells `simp` the bound on an index. -/]
theorem prod_below_congr {M : Type*} [CommMonoid M] {m n : ℕ} {f g : ℕ → M} (eq : m = n)
    (h : ∀ i, i < n → f i = g i) : (range m).prod f = (range n).prod g :=
  prod_congr (eq ▸ rfl) fun i hi => h i (mem_range.1 hi)

attribute [local congr] prod_below_congr sum_below_congr

variable {A B : Type*} [CommRing A] [Algebra ℝ A] [CommRing B] [Algebra ℝ B] (φ : ℕ → A)
  (n t a b f : ℕ)

/-- The value of a term, if the atoms have the values `φ`. -/
noncomputable def evalTerm : A := term_coeff n t • ∏ i ∈ range (node_width n), φ (term_atom n t i)

/-- The value of an expression. -/
noncomputable def evalNode : A := ∑ t ∈ range (node_size n), evalTerm φ n t

theorem map_evalTerm (F : A →ₐ[ℝ] B) : F (evalTerm φ n t) = evalTerm (F <| φ ·) n t := by
  simp [evalTerm]

theorem map_evalNode (F : A →ₐ[ℝ] B) : F (evalNode φ n) = evalNode (F <| φ ·) n := by
  simp [evalNode, map_evalTerm]

/-- The kinds 0 and 1 are positive and negative fractions, and the kind 2 is an atom. -/
theorem evalNode_leaf {kind : ℕ} (h : kind < 3) : evalNode φ (node_find kind a b) =
    if kind = 2 then φ a else ((-1) ^ kind * (a / b) : ℝ) • 1 := by
  have spec := node_find_spec kind a b
  --> spec : node_kind (node_find kind a b) = kind ∧ node_a (node_find kind a b) = a ∧ node_b (node_find kind a b) = b ∧ (kind < 3 ∨ a < node_find kind a b) ∧ (kind < 5 ∨ b < node_find kind a b)
  generalize node_find kind a b = n at spec
  --> n : ℕ
  --> spec : node_kind n = kind ∧ node_a n = a ∧ node_b n = b ∧ (kind < 3 ∨ a < n) ∧ (kind < 5 ∨ b < n)
  --> ⊢ evalNode φ n = if kind = 2 then φ a else ((-1) ^ kind * (↑a / ↑b)) • 1
  interval_cases kind <;> simp [evalNode, evalTerm, node_size.eq_1 n, node_width.eq_1 n,
    term_coeff.eq_1 n, term_atom.eq_1 n, spec]

/-- The kind 5 is a sum. Its shorter terms are padded with the atom `0`, which must be one. -/
theorem evalNode_sum (one : φ 0 = 1) :
    evalNode φ (node_find 5 a b) = evalNode φ a + evalNode φ b := by
  have spec := node_find_spec 5 a b
  --> spec : node_kind (node_find 5 a b) = 5 ∧ node_a (node_find 5 a b) = a ∧ node_b (node_find 5 a b) = b ∧ (5 < 3 ∨ a < node_find 5 a b) ∧ (5 < 5 ∨ b < node_find 5 a b)
  generalize node_find 5 a b = n at spec
  --> n : ℕ;  spec : node_kind n = 5 ∧ node_a n = a ∧ node_b n = b ∧ (5 < 3 ∨ a < n) ∧ (5 < 5 ∨ b < n)
  --> ⊢ evalNode φ n = evalNode φ a + evalNode φ b
  have pad (c t) (le : node_width c ≤ max (node_width a) (node_width b)) :=
    eventually_constant_prod (u := fun i => φ (term_atom c t i))
      (fun i hi => by rw [term_atom, ite_eq_left hi, one]) le
  --> pad : ∀ (c t : ℕ), node_width c ≤ max (node_width a) (node_width b) → ∏ k ∈ range (max (node_width a) (node_width b)), φ (term_atom c t k) = ∏ k ∈ range (node_width c), φ (term_atom c t k)
  simp only [Nat.reduceLT, false_or] at spec
  --> spec : node_kind n = 5 ∧ node_a n = a ∧ node_b n = b ∧ a < n ∧ b < n
  simp +contextual [evalNode, evalTerm, node_size.eq_1 n, node_width.eq_1 n, term_coeff.eq_1 n,
    term_atom.eq_1 n, spec, not_le_of_gt, sum_range_add, pad, -sup_le_iff]

/-- The kind 6 is a product. -/
theorem evalNode_product : evalNode φ (node_find 6 a b) = evalNode φ a * evalNode φ b := by
  have spec := node_find_spec 6 a b
  --> spec : node_kind (node_find 6 a b) = 6 ∧ node_a (node_find 6 a b) = a ∧ node_b (node_find 6 a b) = b ∧ (6 < 3 ∨ a < node_find 6 a b) ∧ (6 < 5 ∨ b < node_find 6 a b)
  generalize node_find 6 a b = n at spec
  --> n : ℕ;  spec : node_kind n = 6 ∧ node_a n = a ∧ node_b n = b ∧ (6 < 3 ∨ a < n) ∧ (6 < 5 ∨ b < n)
  --> ⊢ evalNode φ n = evalNode φ a * evalNode φ b
  simp only [Nat.reduceLT, false_or] at spec
  --> spec : node_kind n = 6 ∧ node_a n = a ∧ node_b n = b ∧ a < n ∧ b < n
  rw [evalNode, evalNode, evalNode, sum_mul_sum, ← sum_range_mul_div_mod]
  --> ⊢ ∑ t ∈ range (node_size n), evalTerm φ n t = ∑ t ∈ range (node_size a * node_size b), evalTerm φ a (t / node_size b) * evalTerm φ b (t % node_size b)
  simp only [evalTerm, smul_mul_smul]
  --> ⊢ ∑ t ∈ range (node_size n), term_coeff n t • ∏ i ∈ range (node_width n), φ (term_atom n t i) = ∑ t ∈ range (node_size a * node_size b), (term_coeff a (t / node_size b) * term_coeff b (t % node_size b)) • ((∏ i ∈ range (node_width a), φ (term_atom a (t / node_size b) i)) * ∏ i ∈ range (node_width b), φ (term_atom b (t % node_size b) i))
  simp +contextual [node_size.eq_1 n, node_width.eq_1 n, term_coeff.eq_1 n, term_atom.eq_1 n, spec,
    not_le_of_gt, prod_range_add]

/-- The values of the images of the atoms under a move. -/
noncomputable def moved (x : ℕ) : A := atom_image_factor f x • φ (atom_image f x)

theorem evalTerm_moved : evalTerm (moved φ f) n t =
    (term_coeff n t * ∏ i ∈ range (node_width n), atom_image_factor f (term_atom n t i)) •
      ∏ i ∈ range (node_width n), φ (atom_image f (term_atom n t i)) := by
  simp only [evalTerm, moved, prod_smul, mul_smul]

/-- The kind 3 is the image of an expression under a move. -/
theorem evalNode_image : evalNode φ (node_find 3 a f) = evalNode (moved φ f) a := by
  have spec := node_find_spec 3 a f
  --> spec : node_kind (node_find 3 a f) = 3 ∧ node_a (node_find 3 a f) = a ∧ node_b (node_find 3 a f) = f ∧ (3 < 3 ∨ a < node_find 3 a f) ∧ (3 < 5 ∨ f < node_find 3 a f)
  generalize node_find 3 a f = n at spec
  --> n : ℕ;  spec : node_kind n = 3 ∧ node_a n = a ∧ node_b n = f ∧ (3 < 3 ∨ a < n) ∧ (3 < 5 ∨ f < n)
  --> ⊢ evalNode φ n = evalNode (moved φ f) a
  simp only [Nat.reduceLT, false_or] at spec
  --> spec : node_kind n = 3 ∧ node_a n = a ∧ node_b n = f ∧ a < n ∧ (True ∨ f < n)
  simp only [evalNode, evalTerm_moved]
  --> ⊢ ∑ t ∈ range (node_size n), evalTerm φ n t = ∑ i ∈ range (node_size a), (term_coeff a i * ∏ i_1 ∈ range (node_width a), atom_image_factor f (term_atom a i i_1)) • ∏ i_1 ∈ range (node_width a), φ (atom_image f (term_atom a i i_1))
  simp +contextual [evalTerm, node_size.eq_1 n, node_width.eq_1 n, term_coeff.eq_1 n,
    term_atom.eq_1 n, spec, not_le_of_gt]

/-- Leibniz's rule for `n` factors. -/
theorem derivation_prod_range (D : Derivation ℝ A A) : D (∏ i ∈ range n, φ i) =
    ∑ j ∈ range n, ∏ i ∈ range n, if i = j then D (φ i) else φ i := by
  induction n with
  --> ⊢ D (∏ i ∈ range 0, φ i) = ∑ j ∈ range 0, ∏ i ∈ range 0, if i = j then D (φ i) else φ i
  | zero => simp
  | succ n ih =>
    --> ih : D (∏ i ∈ range n, φ i) = ∑ j ∈ range n, ∏ i ∈ range n, if i = j then D (φ i) else φ i
    --> ⊢ D (∏ i ∈ range (n + 1), φ i) = ∑ j ∈ range (n + 1), ∏ i ∈ range (n + 1), if i = j then D (φ i) else φ i
    have ne {i} (h : i < n) := And.intro h.ne h.ne'
    --> ne : ∀ {i : ℕ}, i < n → i ≠ n ∧ n ≠ i
    simp +contextual [sum_range_succ, prod_range_succ, ih, mul_sum, ne, mul_comm]

/-- The kind 4 is a derivative. It is right for all expressions, if it is right for the atoms. -/
theorem evalNode_deriv (D : Derivation ℝ A A)
    (h : ∀ x, D (φ x) = atom_deriv_factor b x • φ (atom_deriv b x)) :
    evalNode φ (node_find 4 a b) = D (evalNode φ a) := by
  have spec := node_find_spec 4 a b
  --> spec : node_kind (node_find 4 a b) = 4 ∧ node_a (node_find 4 a b) = a ∧ node_b (node_find 4 a b) = b ∧ (4 < 3 ∨ a < node_find 4 a b) ∧ (4 < 5 ∨ b < node_find 4 a b)
  generalize node_find 4 a b = n at spec
  --> n : ℕ;  spec : node_kind n = 4 ∧ node_a n = a ∧ node_b n = b ∧ (4 < 3 ∨ a < n) ∧ (4 < 5 ∨ b < n)
  --> ⊢ evalNode φ n = D (evalNode φ a)
  simp only [Nat.reduceLT, false_or] at spec
  --> spec : node_kind n = 4 ∧ node_a n = a ∧ node_b n = b ∧ a < n ∧ (True ∨ b < n)
  have pull (i j x : ℕ) : (if i = j then D (φ x) else φ x) =
      (if i = j then atom_deriv_factor b x else 1) • φ (if i = j then atom_deriv b x else x) := by
    split_ifs <;> simp [h]
  simp only [evalNode, evalTerm, map_sum, D.map_smul, derivation_prod_range, pull, prod_smul,
    prod_ite_eq', smul_sum, smul_smul]
  --> ⊢ ∑ t ∈ range (node_size n), term_coeff n t • ∏ i ∈ range (node_width n), φ (term_atom n t i) = ∑ i ∈ range (node_size a), ∑ i_1 ∈ range (node_width a), (term_coeff a i * if i_1 ∈ range (node_width a) then atom_deriv_factor b (term_atom a i i_1) else 1) • ∏ i_2 ∈ range (node_width a), φ (if i_2 = i_1 then atom_deriv b (term_atom a i i_2) else term_atom a i i_2)
  simp +contextual only [mem_range, ite_true]
  --> ⊢ … = ∑ i ∈ range (node_size a), ∑ i_1 ∈ range (node_width a), (term_coeff a i * …) • ∏ i_2 ∈ range (node_width a), φ (if i_2 = i_1 then atom_deriv b (term_atom a i i_1) else term_atom a i i_2)
  rw [← sum_range_mul_div_mod]
  --> ⊢ … = ∑ t ∈ range (node_size a * node_width a), (term_coeff a (t / node_width a) * atom_deriv_factor b (term_atom a (t / node_width a) (t % node_width a))) • ∏ i ∈ range (node_width a), φ (if i = t % node_width a then atom_deriv b (term_atom a (t / node_width a) (t % node_width a)) else term_atom a (t / node_width a) i)
  simp +contextual [node_size.eq_1 n, node_width.eq_1 n, term_coeff.eq_1 n, term_atom.eq_1 n, spec,
    not_le_of_gt]

/-- An expression whose atoms have been inspected depends only on such atoms. -/
theorem evalNode_inspected {φ ψ : ℕ → A} (grade : ℕ → ℕ) (h : ∀ x, grade x ≤ b → φ x = ψ x) :
    letI m := if ∀ t < node_size n, ∀ i < node_width n, grade (term_atom n t i) ≤ b then n
      else node_find 0 0 1
    evalNode φ m = evalNode ψ m := by
  split_ifs with all
  --> all : ∀ t < node_size n, ∀ i < node_width n, grade (term_atom n t i) ≤ b
  --> ⊢ evalNode φ n = evalNode ψ n
  · simp +contextual [evalNode, evalTerm, h, all]
  --> all : ¬∀ t < node_size n, ∀ i < node_width n, grade (term_atom n t i) ≤ b
  --> ⊢ evalNode φ (node_find 0 0 1) = evalNode ψ (node_find 0 0 1)
  · simp [evalNode_leaf]

/-! ## Identities -/

/-- How the checker finds that two terms have the same atoms. -/
theorem count_le_iff_map_eq {x y : ℕ → ℕ} : (∀ i < n, (∑ j ∈ range n, if x i = x j then 1 else 0) ≤
    ∑ j ∈ range n, if x i = y j then 1 else 0) ↔ (range n).1.map x = (range n).1.map y := by
  simp only [← card_filter, card_def, filter_val, ← Multiset.count_map]
  --> ⊢ (∀ i < n, Multiset.count (x i) (Multiset.map x (range n).val) ≤ Multiset.count (x i) (Multiset.map y (range n).val)) ↔ …
  refine ⟨fun h => Multiset.eq_of_le_of_card_le (Multiset.le_iff_count.2 fun z => ?_) (by simp),
    fun h _ _ => h ▸ le_rfl⟩
  --> h : ∀ i < n, Multiset.count (x i) (Multiset.map x (range n).val) ≤ Multiset.count (x i) (Multiset.map y (range n).val)
  --> z : ℕ
  --> ⊢ Multiset.count z (Multiset.map x (range n).val) ≤ Multiset.count z (Multiset.map y (range n).val)
  by_cases mem : z ∈ (range n).1.map x
  --> mem : z ∈ Multiset.map x (range n).val
  · obtain ⟨i, hi, rfl⟩ := Multiset.mem_map.1 mem
    --> i : ℕ;  hi : i ∈ (range n).val;  mem : x i ∈ Multiset.map x (range n).val
    --> ⊢ Multiset.count (x i) (Multiset.map x (range n).val) ≤ Multiset.count (x i) (Multiset.map y (range n).val)
    exact h i (mem_range.1 hi)
  --> mem : z ∉ Multiset.map x (range n).val
  · simp only [Multiset.count_eq_zero.2 mem, zero_le]

omit [Algebra ℝ A] in
theorem prod_eq_of_map_eq {S : Finset ℕ} {x y : ℕ → ℕ} (h : S.1.map x = S.1.map y) :
    ∏ i ∈ S, φ (x i) = ∏ i ∈ S, φ (y i) := by
  simpa only [Multiset.map_map, prod_map_val, Function.comp] using congr(($h |>.map φ).prod)

/-- A short identity, in which the checker compares each term with every other. -/
theorem evalNode_eq_zero {n : ℕ} (h : node_vanishes n = 1) : evalNode φ n = 0 := by
  simp only [node_vanishes, one_ne_zero.ite_eq_left_iff, sum_eq_zero_iff (ι := ℕ) (M := ℕ),
    Nat.sub_eq_zero_iff_le, mem_range, count_le_iff_map_eq] at h
  --> h : ∀ t < node_size n, (∑ i ∈ range (node_size n), if Multiset.map (term_atom n i) (range (node_width n)).val = Multiset.map (term_atom n t) (range (node_width n)).val then term_coeff n i else 0) = 0
  rw [evalNode, ← sum_image' (g := fun t => (range (node_width n)).1.map (term_atom n t))
    (f := fun _ => 0) _ fun t ht => ?_, sum_const_zero]
  --> t : ℕ;  ht : t ∈ range (node_size n)
  --> ⊢ 0 = ∑ j ∈ range (node_size n) with Multiset.map (term_atom n j) (range (node_width n)).val = Multiset.map (term_atom n t) (range (node_width n)).val, evalTerm φ n j
  rw [sum_congr rfl fun s hs => by rw [evalTerm, prod_eq_of_map_eq φ (mem_filter.1 hs).2],
    ← sum_smul, sum_filter, h t (mem_range.1 ht), zero_smul]

/-- The assertions about the long identity. -/
structure LedgerFacts : Prop where
  /-- The sorted list has each term once. -/
  sorted : ∀ p < ledger_length, ledger_term p < ledger_length ∧
    (p + 1 = ledger_length ∨ ledger_rank (ledger_term p) < ledger_rank (ledger_term (p + 1)))
  /-- The running total is zero at the end, and wherever the atoms change. -/
  balanced : ∀ p < ledger_length, ledger_balance (p + 1) = 0 ∨
    p + 1 ≠ ledger_length ∧ ledger_alike (ledger_term p) (ledger_term (p + 1)) = 1

/-- **The terms of the long identity cancel**, once the roots of each have been renamed by a move of
its own, which may also conjugate it. -/
theorem LedgerFacts.sum_evalTerm (h : LedgerFacts) :
    ∑ t ∈ range ledger_length, evalTerm (moved φ (ledger_move t)) ledger_node t = 0 := by
  choose inside rises using h.sorted
  -- The sorted list is a permutation, since its ranks increase.
  --> inside : ∀ p < ledger_length, ledger_term p < ledger_length
  --> rises : ∀ p < ledger_length, p + 1 = ledger_length ∨ ledger_rank (ledger_term p) < ledger_rank (ledger_term (p + 1))
  have inj : Set.InjOn ledger_term (range ledger_length) := coe_range _ ▸
    .of_comp (g := ledger_rank) (strictMonoOn_of_lt_add_one Set.ordConnected_Iio
      fun p _ hp next => (rises p hp).resolve_left (ne_of_lt next)).injOn
  let atoms (t) := ∏ i ∈ range ledger_width, φ (atom_image (ledger_move t) (expanded_atom t i))
  rw [sum_congr rfl (g := fun t => ledger_coeff t • atoms t) fun _ _ => evalTerm_moved ..,
    ← eq_of_subset_of_card_le (t := range ledger_length)
      (image_subset_iff.2 (by simpa using inside)) (card_image_of_injOn inj).ge, sum_image inj]
  -- In that order, each partial sum is the running total times the next term's atoms.
  --> ⊢ ∑ x ∈ range ledger_length, ledger_coeff (ledger_term x) • atoms (ledger_term x) = 0
  refine (sum_range_induction _ (fun p => if p = ledger_length then 0 else ledger_balance p •
    atoms (ledger_term p)) (by simp [ledger_balance]) _ fun p hp => ?_).trans (ite_eq_left rfl)
  --> p : ℕ;  hp : p < ledger_length
  --> ⊢ (if p + 1 = ledger_length then 0 else ledger_balance (p + 1) • atoms (ledger_term (p + 1))) = (if p = ledger_length then 0 else ledger_balance p • atoms (ledger_term p)) + ledger_coeff (ledger_term p) • atoms (ledger_term p)
  have step : ledger_balance (p + 1) = ledger_balance p + ledger_coeff (ledger_term p) :=
    ledger_balance.eq_1 _
  rw [ite_eq_right hp.ne, ← add_smul, ← step]
  --> ⊢ … = ledger_balance (p + 1) • atoms (ledger_term p)
  obtain zero | ⟨ne, same⟩ := h.balanced p hp
  --> zero : ledger_balance (p + 1) = 0
  · simp [zero]
  --> ne : p + 1 ≠ ledger_length;  same : ledger_alike (ledger_term p) (ledger_term (p + 1)) = 1
  · exact (ite_eq_right ne).trans <| congrArg _ <|
      prod_eq_of_map_eq φ ((count_le_iff_map_eq _).1 (one_ne_zero.ite_eq_left_iff.1 same)).symm

end Jellium.Calculus

end Calculus.NodeFacts

section Calculus.ArmFacts

/-! # Arms

The kernels of three charges are built from one family of Jacobi kernels, which we call *arms*. The
checker can differentiate any sum of them exactly. It evaluates them by their recurrence, at a few
points of the real axis, which we call *pegs*. This part needs no assertion. -/

open Finset Numerics Real

namespace Jellium.Calculus

open Crystal (heading)
open Ground

variable {i k n p q up down N : ℕ} {l : ℤ}

/-- The arms' lowest power meets the conditions of `ladder_jacobi_raise`, whatever the data. -/
theorem arm_first_spec (l : ℕ) :
    l < arm_first l ∧ (arm_first (l + 1) = arm_first l ∨ arm_first (l + 1) = arm_first l + 1) := by
  grind only [arm_first.eq_1 l, arm_first.eq_1 (l + 1), max_def]

theorem arm_spin_eq (up down : ℕ) : arm_spin up down = (up - down : ℤ).natAbs := by
  rw [arm_spin]
  omega

/-- Our Jacobi kernel with the spin `l` and the top `N`. -/
noncomputable def spinning (l : ℤ) (N : ℕ) : Kernel :=
  jacobi (if l < 0 then 1 else 0) l.natAbs (arm_first l.natAbs) N

/-- The arm number `n` of the spin `l`. -/
noncomputable def arm (l : ℤ) (n : ℕ) : Kernel :=
  arm_scale l.natAbs n • spinning l (arm_first l.natAbs + n)

theorem spinning_natCast (l N : ℕ) :
    spinning l N = jacobi 0 l (arm_first l) N ∧ spinning (-l) N = jacobi 1 l (arm_first l) N := by
  rcases l.eq_zero_or_pos with h | h <;>
    simp [spinning, h, jacobi, pole, (Int.natCast_nonneg l).not_gt]

theorem star_spinning : star (spinning l N) = spinning (-l) N := by
  obtain ⟨l, rfl | rfl⟩ := l.eq_nat_or_neg <;> simp [spinning_natCast, ← star_jacobi]

theorem star_arm : star (arm l n) = arm (-l) n := by simp [arm, star_spinning]

/-- An arm is algebraic, with this decay and degree. -/
theorem arm_mem (l : ℤ) (n : ℕ) : letI m := arm_first l.natAbs
    arm l n ∈ algebraic l (2 * (2 * m + 1 - l.natAbs)) (4 * (m + n) + 2) := by
  refine Submodule.smul_mem _ _ ?_
  --> ⊢ spinning l (arm_first l.natAbs + n) ∈ …
  obtain ⟨l, rfl | rfl⟩ := l.eq_nat_or_neg <;>
    simp [spinning_natCast, ← star_jacobi, star_mem_algebraic, jacobi_mem, arm_first_spec]

/-! ## Derivatives -/

theorem jacobi_term_eq : jacobi_term = threeTerm := rfl

/-- The derivative that raises a spin of either sign, with the checker's three coefficients. -/
theorem ladder_spinning (l : ℤ) (le : arm_first l.natAbs ≤ N) : ladder 0 (spinning l N) =
    ∑ i ∈ range 3, jacobi_ladder l.natAbs (if 0 ≤ l then 1 else 0) (N - arm_first l.natAbs) i •
      spinning (l + 1) (N - 1 + i) := by
  have pos : 0 < N := (arm_first_spec _).1.pos.trans_le le
  simp only [jacobi_ladder, Nat.cast_sub le, add_sub_cancel, jacobi_term_eq]
  rcases l with l | l <;> obtain ⟨lt, step⟩ := arm_first_spec l
  --> l : ℕ;  le : arm_first (Int.ofNat l).natAbs ≤ N;  lt : l < arm_first l
  --> step : arm_first (l + 1) = arm_first l ∨ arm_first (l + 1) = arm_first l + 1  ⊢ (long)
  · simp only [Int.ofNat_eq_natCast, ← Nat.cast_add_one, spinning_natCast]
    simpa using ladder_jacobi_raise lt step pos
  --> l : ℕ;  le : arm_first (Int.negSucc l).natAbs ≤ N;  lt : l < arm_first l
  --> step : arm_first (l + 1) = arm_first l ∨ arm_first (l + 1) = arm_first l + 1  ⊢ (long)
  · simp only [show Int.negSucc l + 1 = -l by omega, spinning_natCast]
    simpa [spinning] using ladder_jacobi_lower one_lt_two lt step pos

/-- Each derivative moves the top by at most one. -/
theorem jacobi_jet_eq_zero (h : N < arm_first (arm_spin up down) ∨ N + p + q < k ∨ k + p + q < N) :
    jacobi_jet p q up down N k = 0 := by
  rw [jacobi_jet]
  exact ite_eq_left h

/-- A derivative of a Jacobi kernel is a combination of a few with another spin. -/
theorem jet_spinning (lt : N + p + q < n) : jet p q (spinning (up - down) N) =
    ∑ k ∈ range n, jacobi_jet p q up down N k • spinning (up - down + p - q) k := by
  induction h : p + q using Nat.strong_induction_on generalizing p q up down N with | _ j ih =>
  --> j : ℕ
  --> ih : ∀ m < j, ∀ {p q up down N : ℕ}, N + p + q < n → p + q = m → (jet p q) (spinning (↑up - ↑down) N) = ∑ k ∈ range n, jacobi_jet p q up down N k • spinning (↑up - ↑down + ↑p - ↑q) k
  --> h : p + q = j
  rcases lt_or_ge N (arm_first (arm_spin up down)) with low | le
  --> low : N < arm_first (arm_spin up down)
  · rw [spinning, ← arm_spin_eq, jacobi_eq_zero low]
    --> ⊢ (jet p q) 0 = ∑ k ∈ range n, jacobi_jet p q up down N k • spinning (↑up - ↑down + ↑p - ↑q) k
    simp [jacobi_jet_eq_zero (.inl low)]
  --> le : arm_first (arm_spin up down) ≤ N
  have pos := (arm_first_spec (arm_spin up down)).1
  -- The first derivative gives three kernels, and the induction differentiates those.
  --> pos : arm_spin up down < arm_first (arm_spin up down)
  have step {p' q' up' down' : ℕ} (c : ℕ → ℝ)
      (eq : p' + q' + 1 = j ∧ (up' - down' + p' - q' : ℤ) = up - down + p - q) :
      jet p' q' (∑ i ∈ range 3, c i • spinning (up' - down') (N - 1 + i)) =
        ∑ k ∈ range n, (if N + p + q < k ∨ k + p + q < N then 0 else ∑ i ∈ range 3,
          c i * jacobi_jet p' q' up' down' (N - 1 + i) k) • spinning (up - down + p - q) k := by
    rw [map_sum, sum_congr rfl fun i hi => by
      --> i : ℕ;  hi : i ∈ range 3  ⊢ (jet p' q') (c i • spinning (↑up' - ↑down') (N - 1 + i)) = ?m.241 i
      have : i < 3 := mem_range.1 hi
      rw [LinearMap.map_smul_of_tower, ih _ (by omega) (by omega) rfl, smul_sum], sum_comm, eq.2]
    --> ⊢ ∑ y ∈ range n, ∑ x ∈ range 3, c x • jacobi_jet p' q' up' down' (N - 1 + x) y • spinning (↑up - ↑down + ↑p - ↑q) y = …
    refine sum_congr rfl fun k _ => ?_
    --> k : ℕ;  x✝ : k ∈ range n
    --> ⊢ ∑ x ∈ range 3, c x • jacobi_jet p' q' up' down' (N - 1 + x) k • spinning (↑up - ↑down + ↑p - ↑q) k = …
    rw [ite_eq_right_iff.2 fun _ => .symm <| sum_eq_zero fun i hi => by
      --> x✝ : N + p + q < k ∨ k + p + q < N;  i : ℕ;  hi : i ∈ range 3
      --> ⊢ c i * jacobi_jet p' q' up' down' (N - 1 + i) k = 0
      rw [jacobi_jet_eq_zero (by rw [mem_range] at hi; omega), mul_zero]]
    --> ⊢ … = (∑ x ∈ range 3, c x * jacobi_jet p' q' up' down' (N - 1 + x) k) • spinning (↑up - ↑down + ↑p - ↑q) k
    simp only [sum_smul, smul_smul]
  simp only [jacobi_jet.eq_1 p q, le.not_gt, false_or]
  rcases p with _ | p
  --> lt : N + 0 + q < n;  h : 0 + q = j
  --> step : ∀ {p' q' up' down' : ℕ} (c : ℕ → ℝ), p' + q' + 1 = j ∧ ↑up' - ↑down' + ↑p' - ↑q' = ↑up - ↑down + ↑0 - ↑q → … = ∑ k ∈ range n, (if N + 0 + q < k ∨ k + 0 + q < N then 0 else …) • spinning (↑up - ↑down + ↑0 - ↑q) k
  --> ⊢ (long)
  on_goal 1 => rcases q with _ | q
  --> lt : N + 0 + 0 < n;  h : 0 + 0 = j
  --> step : ∀ {p' q' up' down' : ℕ} (c : ℕ → ℝ), p' + q' + 1 = j ∧ ↑up' - ↑down' + ↑p' - ↑q' = ↑up - ↑down + ↑0 - ↑0 → … = ∑ k ∈ range n, (if N + 0 + 0 < k ∨ k + 0 + 0 < N then 0 else …) • spinning (↑up - ↑down + ↑0 - ↑0) k
  --> ⊢ (long)
  · simp [show N < n from lt]
  -- A derivative that lowers the spin is the conjugate of one that raises the opposite spin.
  --> lt : N + 0 + (q + 1) < n;  h : 0 + (q + 1) = j
  --> step : ∀ {p' q' up' down' : ℕ} (c : ℕ → ℝ), p' + q' + 1 = j ∧ ↑up' - ↑down' + ↑p' - ↑q' = ↑up - ↑down + ↑0 - ↑(q + 1) → … = ∑ k ∈ range n, (if N + 0 + (q + 1) < k ∨ k + 0 + (q + 1) < N then 0 else …) • spinning (↑up - ↑down + ↑0 - ↑(q + 1)) k
  --> ⊢ (long)
  · have size : (down - up : ℤ).natAbs = arm_spin up down := by rw [arm_spin]; /-> ⊢ (↑down - ↑up).natAbs = up - down + (down - up) -/ omega
    have lower := congrArg star (ladder_spinning (down - up) (size ▸ le))
    --> lower : star ((ladder 0) (spinning (↑down - ↑up) N)) = star (∑ i ∈ range 3, jacobi_ladder (↑down - ↑up).natAbs (if 0 ≤ ↑down - ↑up then 1 else 0) (N - arm_first (↑down - ↑up).natAbs) i • spinning (↑down - ↑up + 1) (N - 1 + i))
    --> ⊢ (long)
    refine .trans ?_ (step (p' := 0) (q' := q) (up' := up) (down' := down + 1) _ (by omega))
    --> ⊢ (jet 0 (q + 1)) (spinning (↑up - ↑down) N) = (jet 0 q) (∑ i ∈ range 3, jacobi_ladder (arm_spin up down) (if up ≤ down then 1 else 0) (N - arm_first (arm_spin up down)) i • spinning (↑up - ↑(down + 1)) (N - 1 + i))
    rw [add_comm q, ← jet_jet 0 1 0 q]
    --> ⊢ (jet 0 q) ((jet 0 1) (spinning (↑up - ↑down) N)) = …
    congr 1
    --> ⊢ (jet 0 1) (spinning (↑up - ↑down) N) = ∑ i ∈ range 3, …
    simpa [jet, star_wirtinger, star_spinning, size, neg_add_eq_sub, sub_sub] using lower
  --> lt : N + (p + 1) + q < n;  h : p + 1 + q = j
  --> step : ∀ {p' q' up' down' : ℕ} (c : ℕ → ℝ), p' + q' + 1 = j ∧ ↑up' - ↑down' + ↑p' - ↑q' = ↑up - ↑down + ↑(p + 1) - ↑q → … = ∑ k ∈ range n, (if N + (p + 1) + q < k ∨ k + (p + 1) + q < N then 0 else …) • spinning (↑up - ↑down + ↑(p + 1) - ↑q) k
  --> ⊢ (long)
  · refine .trans ?_ (step (p' := p) (q' := q) (up' := up + 1) (down' := down) _ (by omega))
    --> ⊢ (jet (p + 1) q) (spinning (↑up - ↑down) N) = (jet p q) (∑ i ∈ range 3, jacobi_ladder (arm_spin up down) (if down ≤ up then 1 else 0) (N - arm_first (arm_spin up down)) i • spinning (↑(up + 1) - ↑down) (N - 1 + i))
    conv_lhs => rw [add_comm p, ← zero_add q, ← jet_jet]
    --> ⊢ (jet p q) ((jet 1 0) (spinning (↑up - ↑down) N)) = …
    congr 1
    --> ⊢ (jet 1 0) (spinning (↑up - ↑down) N) = ∑ i ∈ range 3, …
    rw [arm_spin_eq] at le ⊢
    --> le : arm_first (↑up - ↑down).natAbs ≤ N
    --> ⊢ … = ∑ i ∈ range 3, jacobi_ladder (↑up - ↑down).natAbs (if down ≤ up then 1 else 0) (N - arm_first (↑up - ↑down).natAbs) i • …
    simpa [jet, add_sub_right_comm] using ladder_spinning _ le

/-- **Any derivative of an arm is a short sum of arms.** -/
theorem jet_arm {l size : ℕ}
    (room : arm_first l + n + p + q < arm_first (arm_spin (l + p) q) + size) :
    jet p q (arm l n) = ∑ k ∈ range size, arm_jet p q l n k • arm (l + p - q) k := by
  have main := jet_spinning (up := l) (down := 0) room
  --> main : (jet p q) (spinning (↑l - ↑0) (arm_first l + n)) = ∑ k ∈ range (arm_first (arm_spin (l + p) q) + size), jacobi_jet p q l 0 (arm_first l + n) k • spinning (↑l - ↑0 + ↑p - ↑q) k
  have ne (l n) : arm_scale l n ≠ 0 := by rw [arm_scale]; /-> ⊢ (if arm_given l n = 0 then 1 else arm_given l n) ≠ 0 -/ split_ifs <;> simp [*]
  simp only [arm_spin_eq, Nat.cast_zero, sub_zero, Nat.cast_add, sum_range_add] at main
  --> main : (jet p q) (spinning (↑l) (arm_first l + n)) = ∑ x ∈ range (arm_first (↑l + ↑p - ↑q).natAbs), jacobi_jet p q l 0 (arm_first l + n) x • spinning (↑l + ↑p - ↑q) x + ∑ x ∈ range size, jacobi_jet p q l 0 (arm_first l + n) (arm_first (↑l + ↑p - ↑q).natAbs + x) • spinning (↑l + ↑p - ↑q) (arm_first (↑l + ↑p - ↑q).natAbs + x)
  rw [sum_eq_zero fun k hk => by rw [spinning, jacobi_eq_zero (mem_range.1 hk), smul_zero]] at main
  --> main : (jet p q) (spinning (↑l) (arm_first l + n)) = 0 + ∑ x ∈ range size, jacobi_jet p q l 0 (arm_first l + n) (arm_first (↑l + ↑p - ↑q).natAbs + x) • spinning (↑l + ↑p - ↑q) (arm_first (↑l + ↑p - ↑q).natAbs + x)
  simp [arm, main, smul_sum, smul_smul, arm_jet, arm_spin_eq, div_mul_eq_mul_div, ne]

/-! ## Values -/

/-- The peg number `i`. -/
noncomputable def peg (i : ℕ) : Point 2 := tan (peg_angle i) • heading 0

theorem peg_zero : peg 0 = 0 := by simp [peg, peg_angle]

theorem peg_angle_succ : peg_angle (i + 1) = nodeAngle peg_count i / 2 := by
  simp [peg_angle, nodeAngle]
  --> ⊢ (2 * (↑i + 1) - 1) * π / (4 * ↑peg_count) = (2 * ↑i + 1) * π / (2 * ↑peg_count) / 2
  ring

theorem monomial_peg (hi : i ≤ peg_count) (p a b : ℕ) :
    monomial p a b (peg i) = (peg_radix i p * peg_arrow i (a + b) : ℝ) := by
  rw [peg, monomial_heading, mul_zero, cis_zero, one_mul, peg_radix, peg_arrow]
  --> ⊢ peg_angle i ∈ Set.Ico 0 (π / 2)
  cases i
  --> hi : 0 ≤ peg_count  ⊢ peg_angle 0 ∈ Set.Ico 0 (π / 2)
  exacts [by simp [peg_angle, pi_pos], peg_angle_succ ▸ nodeAngle_half_mem hi]

/-- The recurrence of the numerics gives the values of the Jacobi kernels at the pegs. -/
theorem jacobi_peg (hi : i ≤ peg_count) (l n : ℕ) :
    jacobi 0 l (arm_first l) (arm_first l + n) (peg i) = jacobi_value l n i := by
  have lt := (arm_first_spec l).1
  --> lt : l < arm_first l
  induction n using Nat.strong_induction_on with | _ n ih =>
  --> ih : ∀ m < n, (jacobi 0 l (arm_first l) (arm_first l + m)) (peg i) = ↑(jacobi_value l m i)
  rw [jacobi_value]
  generalize arm_first l = m at *
  --> m : ℕ;  lt : l < m;  ih : ∀ m_1 < n, (jacobi 0 l m (m + m_1)) (peg i) = ↑(jacobi_value l m_1 i)
  --> ⊢ (long)
  rcases n with _ | n
  --> ih : ∀ m_1 < 0, (jacobi 0 l m (m + m_1)) (peg i) = ↑(jacobi_value l m_1 i)  ⊢ (long)
  · simp [jacobi_self lt, pole_eq_monomial, monomial_peg hi]
  --> ih : ∀ m_1 < n + 1, (jacobi 0 l m (m + m_1)) (peg i) = ↑(jacobi_value l m_1 i)  ⊢ (long)
  have before : jacobi 0 l m (m + n - 1) (peg i) =
      (if n + 1 = 1 then 0 else jacobi_value l (n + 1 - 2) i : ℝ) := by
    rcases n with _ | n
    --> ih : ∀ m_1 < 0 + 1, (jacobi 0 l m (m + m_1)) (peg i) = ↑(jacobi_value l m_1 i)
    --> ⊢ (jacobi 0 l m (m + 0 - 1)) (peg i) = ↑(if 0 + 1 = 1 then 0 else jacobi_value l (0 + 1 - 2) i)
    exacts [by simp [jacobi_eq_zero, lt.pos], ih n (by omega)]
  -- We can solve `radix_mul_jacobi` for its last term, whose coefficient is positive.
  have pos : 0 < threeTerm 1 (-m) (l - m + 1) (m + n : ℕ) 2 := by
    have : (l : ℝ) < m := mod_cast lt
    have := lt.pos
    --> this : 0 < m
    refine div_pos (mul_pos ?_ ?_) (by positivity) <;> push_cast <;>
      linarith [n.cast_nonneg (α := ℝ), l.cast_nonneg (α := ℝ)]
  have square : (radix ^ 4) (peg i) = peg_radix i 4 := by
    simpa [monomial, peg_arrow] using monomial_peg hi 4 0 0
  have step := congr($(radix_mul_jacobi (t := 0) (N := m + n) lt (by omega)) (peg i))
  --> step : (radix ^ 4 * jacobi 0 l m (m + n)) (peg i) = (∑ i ∈ range 3, threeTerm 1 (-↑m) (↑l - ↑m + 1) (↑(m + n)) i • jacobi 0 l m (m + n - 1 + i)) (peg i)
  --> ⊢ (long)
  simp only [sum_range_succ, sum_range_zero, zero_add, add_apply, mul_apply, Obs.real_smul_apply,
    square, add_zero, before, show m + n - 1 + 1 = m + n ∧ m + n - 1 + 2 = m + n + 1 by omega,
    ih n (by omega)] at step
  --> step : ↑(peg_radix i 4) * ↑(jacobi_value l n i) = ↑(threeTerm 1 (-↑m) (↑l - ↑m + 1) (↑(m + n)) 0) * ↑(if n + 1 = 1 then 0 else jacobi_value l (n + 1 - 2) i) + ↑(threeTerm 1 (-↑m) (↑l - ↑m + 1) (↑(m + n)) 1) * ↑(jacobi_value l n i) + ↑(threeTerm 1 (-↑m) (↑l - ↑m + 1) (↑(m + n)) 2) * (jacobi 0 l m (m + n + 1)) (peg i)
  --> ⊢ (long)
  simp only [n.add_one_ne_zero, ite_false, Nat.add_sub_cancel, jacobi_term_eq, Complex.ofReal_div,
    Complex.ofReal_sub, Complex.ofReal_mul, ← add_assoc]
  --> ⊢ (jacobi 0 l m (m + n + 1)) (peg i) = ((↑(peg_radix i 4) - ↑(threeTerm 1 (-↑m) (↑l - ↑m + 1) (↑(m + n)) 1)) * ↑(jacobi_value l n i) - ↑(threeTerm 1 (-↑m) (↑l - ↑m + 1) (↑(m + n)) 0) * ↑(if n + 1 = 1 then 0 else jacobi_value l (n + 1 - 2) i)) / ↑(threeTerm 1 (-↑m) (↑l - ↑m + 1) (↑(m + n)) 2)
  rw [eq_div_iff (Complex.ofReal_ne_zero.2 pos.ne')]
  --> ⊢ (jacobi 0 l m (m + n + 1)) (peg i) * … = (↑(peg_radix i 4) - ↑(threeTerm 1 (-↑m) (↑l - ↑m + 1) (↑(m + n)) 1)) * ↑(jacobi_value l n i) - ↑(threeTerm 1 (-↑m) (↑l - ↑m + 1) (↑(m + n)) 0) * ↑(if n + 1 = 1 then 0 else jacobi_value l (n + 1 - 2) i)
  linear_combination -step

theorem arm_peg (hi : i ≤ peg_count) (l : ℤ) (n : ℕ) :
    arm l n (peg i) = arm_value i l.natAbs n := by
  obtain ⟨l, rfl | rfl⟩ := l.eq_nat_or_neg <;>
    simp [arm, arm_value, spinning_natCast, ← star_jacobi, jacobi_peg hi]

variable {θ φ : ℝ}

/-- How the checker turns values at the pegs into a profile. -/
theorem Profile.eq_value_of_pegs (P : Profile) {K : Kernel} (spin : P.spin = up - down)
    (h : K ∈ algebraic P.spin P.order (P.order + 2 * P.degree)) (fine : P.degree < 2 * peg_count)
    {x : ℕ → ℝ} (values : ∀ i ≤ peg_count, K (peg i) = x i)
    (coeff : ∀ j ≤ P.degree, P.coeff j = ∑ i ∈ range peg_count,
      x (i + 1) / peg_radix (i + 1) P.order * peg_weight up down P.degree j i)
    (hθ : θ ∈ Set.Ico 0 (π / 2)) : K (tan θ • heading φ) = P.value θ φ := by
  refine P.eq_value h fine (x := fun i => x (i + 1))
    (fun i hi => by rw [← values _ hi, peg, peg_angle_succ]) (fun j hj => ?_) hθ
  --> j : ℕ;  hj : j ≤ P.degree
  --> ⊢ P.coeff j = ∑ i ∈ range peg_count, x (i + 1) / √(cos (nodeAngle peg_count i / 2)) ^ P.order * (overtone P.spin P.degree j (nodeAngle peg_count i / 2) / ↑peg_count)
  obtain ⟨k, hk⟩ : ∃ k : ℤ, P.spin = ((up + 3 * down) % 4 : ℕ) + 4 * k :=
    ⟨(up + 3 * down) / 4 - down, by omega⟩
  simp only [coeff j hj, peg_radix, peg_weight, peg_wave, peg_angle_succ, overtone]
  --> ⊢ ∑ x_1 ∈ range peg_count, x (x_1 + 1) / √(cos (nodeAngle peg_count x_1 / 2)) ^ P.order * (cos ((↑(2 * j + 2 * peg_count - P.degree) - ↑(2 * peg_count)) * (nodeAngle peg_count x_1 / 2) - ↑((up + 3 * down) % 4) * (π / 2)) / ↑peg_count) = ∑ i ∈ range peg_count, … * (cos ((2 * ↑j - ↑P.degree) * (nodeAngle peg_count i / 2) - ↑P.spin * (π / 2)) / ↑peg_count)
  congr! 3
  --> a✝ : x✝ ∈ range peg_count
  --> ⊢ cos (… * (nodeAngle peg_count x✝ / 2) - ↑((up + 3 * down) % 4) * (π / 2)) = cos ((2 * ↑j - ↑P.degree) * (nodeAngle peg_count x✝ / 2) - ↑P.spin * (π / 2))
  generalize (up + 3 * down) % 4 = turns at *
  --> turns : ℕ;  hk : P.spin = ↑turns + 4 * k  ⊢ cos (… - ↑turns * (π / 2)) = …
  rw [← cos_sub_int_mul_two_pi _ k, hk, Nat.cast_sub (by omega)]
  --> ⊢ cos ((↑(2 * j + 2 * peg_count) - ↑P.degree - ↑(2 * peg_count)) * (nodeAngle peg_count x✝ / 2) - ↑turns * (π / 2) - ↑k * (2 * π)) = cos (… - ↑(↑turns + 4 * k) * (π / 2))
  push_cast
  --> ⊢ cos ((2 * ↑j + 2 * ↑peg_count - ↑P.degree - 2 * ↑peg_count) * (nodeAngle peg_count x✝ / 2) - ↑turns * (π / 2) - ↑k * (2 * π)) = cos (… - (↑turns + 4 * ↑k) * (π / 2))
  ring_nf

/-- An arm of nonnegative spin, with `cut` powers of `cos θ` taken out. -/
noncomputable def armProfile (cut l n : ℕ) : Profile :=
  ⟨l, 2 * cut, arm_degree cut l n, arm_coeff cut l n⟩

/-- The checker finds the profile of each arm that fits. -/
theorem arm_eq_value {cut l : ℕ} (fits : arm_fits cut l n = 1) (hθ : θ ∈ Set.Ico 0 (π / 2)) :
    arm l n (tan θ • heading φ) = (armProfile cut l n).value θ φ :=
  have ⟨decay, fine⟩ := of_flag fits
  (armProfile cut l n).eq_value_of_pegs (up := l) (down := 0) (sub_zero _).symm
    (algebraic_mono (arm_mem l n) (by simp [armProfile, arm_degree]; omega)) fine
    (fun _ hi => arm_peg hi l n) (fun _ _ => rfl) hθ

end Jellium.Calculus

end Calculus.ArmFacts

section Calculus.LineFacts

/-! # Kernels of three charges

A *line* is a sum of products of two arms that share one end. It may have thousands of terms. A
*fork* is a line with some derivatives on each arm.

Many forks end up multiplying the same variables. Since the derivatives of arms are sums of arms,
the checker can add all of those exactly into a single line, whose *threads* they are. -/

open Finset MeasureTheory Numerics

namespace Jellium.Calculus

open Ground

variable {N b f n p q t v w spin size : ℕ}

/-- A sum over the terms of the line `w`, of a function of the spins and numbers of their arms. The
checker stores each spin plus `128`. -/
noncomputable def lineSum {E : Type*} [AddCommMonoid E] [SMul ℝ E] (w : ℕ)
    (F : ℤ → ℕ → ℤ → ℕ → E) : E :=
  ∑ b ∈ range (line_boxes w), ∑ n ∈ range (line_size w b 0), ∑ k ∈ range (line_size w b 1),
    line_coeff w b n k • F (line_spin w b 0 - 128) n (line_spin w b 1 - 128) k

/-- The derivatives on the arm `v` of a fork. -/
noncomputable def forkJet (f v : ℕ) : Module.End ℂ Kernel := jet (fork_jet f v 0) (fork_jet f v 1)

variable (ν : Measure (Point 2)) [IsFiniteMeasure ν] (o i j : Charge N)

/-- The fork `f`, with its centre at the charge `o` and its arms reaching to `i` and `j`. -/
noncomputable def fork (f : ℕ) (o i j : Charge N) : Quantity N :=
  lineSum (fork_line f) fun l n l' k =>
    bond ν o i (forkJet f 0 (arm l n)) * bond ν o j (forkJet f 1 (arm l' k))

/-- The fork `65536 * w` is the line `w`, with no derivatives. -/
theorem fork_line_eq : fork ν (65536 * w) o i j =
    lineSum w fun l n l' k => bond ν o i (arm l n) * bond ν o j (arm l' k) := by
  have plain : ∀ v < 2, ∀ t < 2, fork_jet (65536 * w) v t = 0 := fun v _ t _ => by
    --> v : ℕ;  x✝¹ : v < 2;  t : ℕ;  x✝ : t < 2  ⊢ fork_jet (65536 * w) v t = 0
    interval_cases v <;> interval_cases t <;> norm_num [fork_jet] <;> omega
  simp [fork, forkJet, plain, fork_line]

/-- `jet_arm`, for a spin of either sign. -/
theorem jet_arm_band (room : arm_first (arm_spin spin 128) + n + p + q <
    arm_first (arm_spin (spin + p) (128 + q)) + size) : jet p q (arm (spin - 128) n) =
      ∑ k ∈ range size, band_share spin p q n k • arm (spin - 128 + p - q) k := by
  unfold band_share
  --> ⊢ (jet p q) (arm (↑spin - 128) n) = ∑ k ∈ range size, (if 128 ≤ spin then arm_jet p q (spin - 128) n k else arm_jet q p (128 - spin) n k) • arm (↑spin - 128 + ↑p - ↑q) k
  split_ifs with h
  --> h : 128 ≤ spin
  --> ⊢ (jet p q) (arm (↑spin - 128) n) = ∑ x ∈ range size, arm_jet p q (spin - 128) n x • arm (↑spin - 128 + ↑p - ↑q) x
  · simpa [h] using jet_arm (l := spin - 128) (n := n) (p := p) (q := q) (size := size)
      (by grind [arm_spin])
  --> h : ¬128 ≤ spin
  --> ⊢ (jet p q) (arm (↑spin - 128) n) = ∑ x ∈ range size, arm_jet q p (128 - spin) n x • arm (↑spin - 128 + ↑p - ↑q) x
  · have := congrArg star <| jet_arm (l := 128 - spin) (n := n) (p := q) (q := p) (size := size)
      (by grind [arm_spin])
    --> this : star ((jet q p) (arm (↑(128 - spin)) n)) = star (∑ k ∈ range size, arm_jet q p (128 - spin) n k • arm (↑(128 - spin) + ↑q - ↑p) k)
    simp only [star_jet, star_arm, star_sum, star_smul, star_trivial] at this
    --> this : (jet p q) (arm (-↑(128 - spin)) n) = ∑ x ∈ range size, arm_jet q p (128 - spin) n x • arm (-(↑(128 - spin) + ↑q - ↑p)) x
    convert this using 3
    --> ⊢ ↑spin - 128 = -↑(128 - spin)
    exacts [by omega, by congr 1; /-> a✝ : x✝ ∈ range size  ⊢ ↑spin - 128 + ↑p - ↑q = -(↑(128 - spin) + ↑q - ↑p) -/ omega]

/-- The matrix of a derivative is banded, so the checker sums only over that band. -/
theorem sum_band (k : ℕ) (x : ℕ → ℝ) : letI low := band_start spin p q k
    letI count := min size (band_end spin p q k) - low
    ∑ a ∈ range count, band_share spin p q (low + a) k * x (low + a) =
      ∑ n ∈ range size, band_share spin p q n k * x n := by
  rw [← sum_Ico_eq_sum_range fun n => band_share spin p q n k * x n]
  --> ⊢ ∑ k_1 ∈ Ico (band_start spin p q k) (min size (band_end spin p q k)), band_share spin p q k_1 k * x k_1 = …
  refine sum_subset (by grind) fun n mem out => mul_eq_zero_of_left ?_ _
  --> n : ℕ;  mem : n ∈ range size;  out : n ∉ Ico (band_start spin p q k) (min size (band_end spin p q k))
  --> ⊢ band_share spin p q n k = 0
  simp only [mem_Ico, mem_range, band_start, band_end] at mem out
  --> mem : n < size
  --> out : ¬(arm_first (arm_spin (spin + p) (128 + q)) + k - (arm_first (arm_spin spin 128) + p + q) ≤ n ∧ n < min size (arm_first (arm_spin (spin + p) (128 + q)) + k + p + q + 1 - arm_first (arm_spin spin 128)))
  rw [band_share]
  --> ⊢ (if 128 ≤ spin then arm_jet p q (spin - 128) n k else arm_jet q p (128 - spin) n k) = 0
  split_ifs <;> refine mul_eq_zero_of_right _ (jacobi_jet_eq_zero (.inr ?_))
  --> h✝ : 128 ≤ spin
  --> ⊢ arm_first (spin - 128) + n + p + q < arm_first (arm_spin (spin - 128 + p) q) + k ∨ arm_first (arm_spin (spin - 128 + p) q) + k + p + q < arm_first (spin - 128) + n
  · rw [show arm_spin (spin + p) (128 + q) = arm_spin (spin - 128 + p) q by grind [arm_spin],
      show arm_spin spin 128 = spin - 128 by grind [arm_spin]] at out
    --> out : ¬(arm_first (arm_spin (spin - 128 + p) q) + k - (arm_first (spin - 128) + p + q) ≤ n ∧ n < min size (arm_first (arm_spin (spin - 128 + p) q) + k + p + q + 1 - arm_first (spin - 128)))
    omega
  --> h✝ : ¬128 ≤ spin
  --> ⊢ arm_first (128 - spin) + n + q + p < arm_first (arm_spin (128 - spin + q) p) + k ∨ arm_first (arm_spin (128 - spin + q) p) + k + q + p < arm_first (128 - spin) + n
  · rw [show arm_spin (spin + p) (128 + q) = arm_spin (128 - spin + q) p by grind [arm_spin],
      show arm_spin spin 128 = 128 - spin by grind [arm_spin]] at out
    --> out : ¬(arm_first (arm_spin (128 - spin + q) p) + k - (arm_first (128 - spin) + p + q) ≤ n ∧ n < min size (arm_first (arm_spin (128 - spin + q) p) + k + p + q + 1 - arm_first (128 - spin)))
    omega

/-- One arm of a fork, perhaps conjugated, in terms of arms without derivatives. -/
theorem mirror_forkJet (fits : fork_fits f b v t spin size = 1)
    (hn : n < line_size (fork_line f) b v) : letI old := line_spin (fork_line f) b v
    mirror t (bond ν o i (forkJet f v (arm (old - 128) n))) = ∑ k ∈ range size,
      band_share old (fork_jet f v 0) (fork_jet f v 1) n k • bond ν o i (arm (spin - 128) k) := by
  obtain ⟨spins, room⟩ := of_flag fits
  --> spins : if t % 2 = 0 then spin + fork_jet f v 1 = line_spin (fork_line f) b v + fork_jet f v 0 else spin + line_spin (fork_line f) b v + fork_jet f v 0 = 256 + fork_jet f v 1
  --> room : arm_first (arm_spin (line_spin (fork_line f) b v) 128) + line_size (fork_line f) b v + fork_jet f v 0 + fork_jet f v 1 ≤ arm_first (arm_spin (line_spin (fork_line f) b v + fork_jet f v 0) (128 + fork_jet f v 1)) + size
  rw [forkJet, jet_arm_band (size := size) (by omega), map_sum, map_sum]
  --> ⊢ ∑ x ∈ range size, (mirror t) ((bond ν o i) (band_share (line_spin (fork_line f) b v) (fork_jet f v 0) (fork_jet f v 1) n x • arm (↑(line_spin (fork_line f) b v) - 128 + ↑(fork_jet f v 0) - ↑(fork_jet f v 1)) x)) = …
  refine sum_congr rfl fun k _ => ?_
  --> k : ℕ;  x✝ : k ∈ range size
  --> ⊢ (mirror t) ((bond ν o i) (… • arm (↑(line_spin (fork_line f) b v) - 128 + ↑(fork_jet f v 0) - ↑(fork_jet f v 1)) k)) = band_share (line_spin (fork_line f) b v) (fork_jet f v 0) (fork_jet f v 1) n k • (bond ν o i) (arm (↑spin - 128) k)
  rw [LinearMap.map_smul_of_tower, map_smul, mirror_apply, star_bond, star_arm]
  --> ⊢ (… • if t % 2 = 0 then (bond ν o i) (arm … k) else (bond ν o i) (arm (-(↑(line_spin (fork_line f) b v) - 128 + ↑(fork_jet f v 0) - ↑(fork_jet f v 1))) k)) = …
  split_ifs at spins ⊢ <;> congr 3 <;> omega

/-- One box of a fork, in terms of arms without derivatives. -/
theorem mirror_box {spin' size' : ℕ} (given : line_threads (fork_line f) = 0)
    (first : fork_fits f b 0 t spin size = 1) (second : fork_fits f b 1 t spin' size' = 1) :
    letI w := fork_line f
    mirror t (∑ n ∈ range (line_size w b 0), ∑ k ∈ range (line_size w b 1), line_coeff w b n k •
      (bond ν o i (forkJet f 0 (arm (line_spin w b 0 - 128) n)) *
        bond ν o j (forkJet f 1 (arm (line_spin w b 1 - 128) k)))) =
      ∑ n ∈ range size, ∑ k ∈ range size', fork_coeff f b n k •
        (bond ν o i (arm (spin - 128) n) * bond ν o j (arm (spin' - 128) k)) := by
  have coeff (n k) : fork_coeff f b n k = _ := sum_band n (fork_row f b · k)
  --> coeff : ∀ (n k : ℕ), fork_coeff f b n k = ∑ n_1 ∈ range (line_size (fork_line f) b 0), band_share (line_spin (fork_line f) b 0) (fork_jet f 0 0) (fork_jet f 0 1) n_1 n * fork_row f b n_1 k
  have row (n k) : fork_row f b n k = _ := sum_band k fun a => line_given (_ + a)
  --> row : ∀ (n k : ℕ), fork_row f b n k = ∑ n_1 ∈ range (line_size (fork_line f) b 1), band_share (line_spin (fork_line f) b 1) (fork_jet f 1 0) (fork_jet f 1 1) n_1 k * line_given (line_start (fork_line f) + line_place (fork_line f) b n + n_1)
  simp only [coeff, row, mul_sum, sum_smul, map_sum, sum_comm (s := range size'),
    sum_comm (s := range size) (t := range (line_size ..))]
  refine sum_congr rfl fun n hn => sum_congr rfl fun k hk => ?_
  --> n : ℕ;  hn : n ∈ range (line_size (fork_line f) b 0);  k : ℕ
  --> hk : k ∈ range (line_size (fork_line f) b 1)
  --> ⊢ (mirror t) (line_coeff (fork_line f) b n k • …) = ∑ x ∈ range size, ∑ x_1 ∈ range size', (band_share (line_spin (fork_line f) b 0) (fork_jet f 0 0) (fork_jet f 0 1) n x * (band_share (line_spin (fork_line f) b 1) (fork_jet f 1 0) (fork_jet f 1 1) k x_1 * line_given (line_start (fork_line f) + line_place (fork_line f) b n + k))) • ((bond ν o i) (arm (↑spin - 128) x) * (bond ν o j) (arm (↑spin' - 128) x_1))
  rw [map_smul, map_mul, mirror_forkJet _ _ _ first (mem_range.1 hn),
    mirror_forkJet _ _ _ second (mem_range.1 hk), sum_mul_sum, line_coeff, ite_eq_left given]
  simp only [smul_sum, smul_mul_smul_comm, smul_smul, mul_rotate' (line_given _)]

/-- The thread `a`, as a quantity. -/
noncomputable def thread (a : ℕ) : Quantity N :=
  scalar_value (thread_scalar a) • mirror (thread_turn a)
    (if thread_turn a < 2 then fork ν (thread_fork a) o i j else fork ν (thread_fork a) o j i)

/-- A thread that fits the line `w` is a combination of that line's terms. -/
theorem thread_eq {a : ℕ} (fits : thread_fits w a = 1) : thread ν o i j a =
    ∑ b ∈ range (line_boxes w), ∑ n ∈ range (line_size w b 0), ∑ k ∈ range (line_size w b 1),
      thread_coeff a b n k • (bond ν o i (arm (line_spin w b 0 - 128) n) *
        bond ν o j (arm (line_spin w b 1 - 128) k)) := by
  obtain ⟨given, le, boxes⟩ := of_flag fits
  -- The thread's boxes are a run of the line's, perhaps in reverse.
  --> given : line_threads (fork_line (thread_fork a)) = 0
  --> le : thread_shift a + thread_boxes a ≤ line_boxes w
  --> boxes : ∀ b < thread_boxes a, ∀ v < 2, fork_fits (thread_fork a) (thread_box a b) (if thread_turn a < 2 then v else 1 - v) (thread_turn a) (line_spin w (thread_shift a + b) v) (line_size w (thread_shift a + b) v) = 1
  have order (X : ℕ → Quantity N) : ∑ b ∈ range (line_boxes (fork_line (thread_fork a))), X b =
      ∑ b ∈ range (thread_boxes a), X (thread_box a b) := by
    unfold thread_box
    --> ⊢ … = ∑ b ∈ range (thread_boxes a), X (if thread_turn a % 3 = 0 then b else thread_boxes a - 1 - b)
    split_ifs
    --> h✝ : thread_turn a % 3 = 0
    --> ⊢ ∑ b ∈ range (line_boxes (fork_line (thread_fork a))), X b = ∑ b ∈ range (thread_boxes a), X b
    exacts [rfl, (sum_range_reflect ..).symm]
  simp only [thread_coeff, ← mem_Ico, ite_zero_smul, sum_ite_irrel, sum_const_zero, sum_ite_mem]
  rw [inter_eq_right.2 (by grind), sum_Ico_eq_sum_range]
  simp only [Nat.add_sub_cancel_left, mul_smul, ← smul_sum, thread]
  congr 1
  split_ifs at boxes ⊢ <;> rw [fork, lineSum, order, map_sum] <;>
    refine sum_congr rfl fun b hb => ?_ <;> specialize boxes b (mem_range.1 hb)
  --> h✝ : thread_turn a < 2;  b : ℕ
  --> boxes : ∀ v < 2, fork_fits (thread_fork a) (thread_box a b) v (thread_turn a) … … = 1
  --> hb : b ∈ range (thread_boxes a)  ⊢ (long)
  · exact mirror_box _ _ _ _ given (boxes 0 two_pos) (boxes 1 one_lt_two)
  --> h✝ : ¬thread_turn a < 2;  b : ℕ
  --> boxes : ∀ v < 2, fork_fits (thread_fork a) (thread_box a b) (1 - v) (thread_turn a) … … = 1
  --> hb : b ∈ range (thread_boxes a)  ⊢ (long)
  · rw [mirror_box _ _ _ _ given (boxes 1 one_lt_two) (boxes 0 two_pos), sum_comm]
    simp only [mul_comm]

/-- **The checker adds forks correctly.** -/
theorem sum_thread (ne : line_threads w ≠ 0)
    (fits : ∀ a < line_threads w, thread_fits w (line_start w + a) = 1) :
    ∑ a ∈ range (line_threads w), thread ν o i j (line_start w + a) = fork ν (65536 * w) o i j := by
  simp only [fork_line_eq, lineSum, line_coeff, ne, ite_false, sum_smul,
    sum_comm (t := range (line_threads w))]
  --> ⊢ … = ∑ y ∈ range (line_threads w), ∑ x ∈ range (line_boxes w), ∑ x_1 ∈ range (line_size w x 0), ∑ x_2 ∈ range (line_size w x 1), thread_coeff (line_start w + y) x x_1 x_2 • ((bond ν o i) (arm (↑(line_spin w x 0) - 128) x_1) * (bond ν o j) (arm (↑(line_spin w x 1) - 128) x_2))
  exact sum_congr rfl fun a ha => thread_eq _ _ _ _ (fits a (mem_range.1 ha))

end Jellium.Calculus

end Calculus.LineFacts

section Calculus.AtomFacts

/-! # What the atoms mean

The data describe a gas, and many kernels. Each atom of the checker's polynomials stands for an
observable of a sample of that gas, once we say which charges its roots are. We show that the
checker's rules for moving and differentiating atoms are right.

The definition to read is `meaning`. A *move* renames the roots, and may also conjugate. A *jet* is
a list of places at which to differentiate. The parts `atoms` and `kernels` of `numerics.py` say how
each of these is coded as a number. -/

open Finset Function Numerics

namespace Jellium.Calculus

open Ground

-- These take long to fail on observables.
attribute [-simp] RCLike.star_def BooleanRing.mul_add_mul

/-! ## Moves and jets -/

section

variable {N f a p : ℕ} (ρ : Labels N) (l : ℕ)

theorem root_image_le (ha : a ≤ 7) : root_image f a ≤ 7 := by grind [root_image]

/-- A move with a single digit renames no root. -/
theorem root_image_of_lt (h : f < 8) : root_image f = id := funext fun a =>
  ite_eq_left_iff.2 fun _ => by
    --> ⊢ (a + f / 8 ^ a) % 8 = a
    rw [Nat.div_eq_of_lt (h.trans_le (Nat.le_self_pow (by omega) 8))]
    --> ⊢ (a + 0) % 8 = a
    omega

theorem isShuffle_root_image (ne : ∀ a < 8, ∀ b < a, root_image f a ≠ root_image f b) :
    IsShuffle 7 (root_image f) :=
  have fixed (a) (ha : a = 0 ∨ 7 < a) : root_image f a = a := ite_eq_left ha
  ⟨.of_lt_imp_ne (by grind [@root_image_le f]), fixed⟩

/-- `root_symmetry` replaces a move that is no permutation by one that is. -/
theorem isShuffle_root_symmetry (f : ℕ) : IsShuffle 7 (root_image (root_symmetry f)) := by
  refine isShuffle_root_image ?_
  --> ⊢ ∀ a < 8, ∀ b < a, root_image (root_symmetry f) a ≠ root_image (root_symmetry f) b
  rw [root_symmetry]
  --> ⊢ ∀ a < 8, ∀ b < a, root_image (if ∀ a < 8, ∀ b < a, root_image f a ≠ root_image f b then f else 0) a ≠ root_image (if ∀ a < 8, ∀ b < a, root_image f a ≠ root_image f b then f else 0) b
  split_ifs with h
  --> h : ∀ a < 8, ∀ b < a, root_image f a ≠ root_image f b
  --> ⊢ ∀ a < 8, ∀ b < a, root_image f a ≠ root_image f b
  exacts [h, by decide +kernel]

/-- The places that a jet lists. -/
def places (l : ℕ) : List (Charge N × ℕ) :=
  if l = 0 then [] else (ρ ((l - 1) % 16 / 2), (l - 1) % 16 % 2) :: places ((l - 1) / 16)

@[simp] theorem places_zero : places ρ 0 = [] := places.eq_1 ..

theorem places_cons (hp : p < 16) :
    places ρ (16 * l + p + 1) = (ρ (p / 2), p % 2) :: places ρ l := by
  rw [places, ite_eq_right (by omega)]
  --> ⊢ (ρ ((16 * l + p + 1 - 1) % 16 / 2), (16 * l + p + 1 - 1) % 16 % 2) :: places ρ ((16 * l + p + 1 - 1) / 16) = (ρ (p / 2), p % 2) :: places ρ l
  congr <;> omega

theorem places_insert (hp : p < 16) :
    (places ρ (jet_insert p l)).Perm ((ρ (p / 2), p % 2) :: places ρ l) := by
  fun_induction jet_insert p l with rw [places_cons _ _ (by omega)]
  | case2 l h ih =>
    --> h : ¬(l = 0 ∨ p ≤ (l - 1) % 16)
    --> ih : (places ρ (jet_insert p ((l - 1) / 16))).Perm ((ρ (p / 2), p % 2) :: places ρ ((l - 1) / 16))
    --> ⊢ ((ρ ((l - 1) % 16 / 2), (l - 1) % 16 % 2) :: places ρ (jet_insert p ((l - 1) / 16))).Perm ((ρ (p / 2), p % 2) :: places ρ l)
    rw [places.eq_1 _ l, ite_eq_right (by omega)]
    --> ⊢ … ((ρ (p / 2), p % 2) :: (ρ ((l - 1) % 16 / 2), (l - 1) % 16 % 2) :: places ρ ((l - 1) / 16))
    exact (ih.cons _).trans (.swap ..)

/-- A move renames the roots of a jet, and changes its signs if it conjugates. -/
theorem places_image : (places ρ (jet_image f l)).Perm
    ((places (ρ ∘ root_image f) l).map fun p => (p.1, (p.2 + f) % 2)) := by
  fun_induction places (ρ ∘ root_image f) l with rw [jet_image]
  --> ⊢ (places ρ (if 0 = 0 then 0 else jet_insert (2 * root_image f ((0 - 1) % 16 / 2) + ((0 - 1) % 16 + f) % 2) (jet_image f ((0 - 1) / 16)))).Perm (List.map (fun p => (p.1, (p.2 + f) % 2)) [])
  | case1 => simp
  | case2 l h ih =>
    --> h : ¬l = 0
    --> ih : (places ρ (jet_image f ((l - 1) / 16))).Perm (List.map (fun p => (p.1, (p.2 + f) % 2)) (places (ρ ∘ root_image f) ((l - 1) / 16)))
    --> ⊢ (places ρ (if l = 0 then 0 else jet_insert (2 * root_image f ((l - 1) % 16 / 2) + ((l - 1) % 16 + f) % 2) (jet_image f ((l - 1) / 16)))).Perm (List.map (fun p => (p.1, (p.2 + f) % 2)) (((ρ ∘ root_image f) ((l - 1) % 16 / 2), (l - 1) % 16 % 2) :: places (ρ ∘ root_image f) ((l - 1) / 16)))
    have := @root_image_le f ((l - 1) % 16 / 2)
    --> this : (l - 1) % 16 / 2 ≤ 7 → root_image f ((l - 1) % 16 / 2) ≤ 7
    grw [ite_eq_right h, places_insert _ _ (by omega), ih]
    --> ⊢ ((ρ (… / 2), (2 * root_image f ((l - 1) % 16 / 2) + ((l - 1) % 16 + f) % 2) % 2) :: List.map (fun p => (p.1, (p.2 + f) % 2)) (places (ρ ∘ root_image f) ((l - 1) / 16))).Perm …
    generalize (l - 1) % 16 = p
    --> p : ℕ
    --> ⊢ ((ρ ((2 * root_image f (p / 2) + (p + f) % 2) / 2), (2 * root_image f (p / 2) + (p + f) % 2) % 2) :: …).Perm (List.map (fun p => (p.1, (p.2 + f) % 2)) (((ρ ∘ root_image f) (p / 2), p % 2) :: …))
    simp [Nat.mul_add_div]

theorem reaches_places : Reaches (N := N) (jet_reach l) (places · l) := fun ρ σ eq => by
  --> ⊢ (fun x => places x l) ρ = (fun x => places x l) σ
  dsimp only
  --> ⊢ places ρ l = places σ l
  fun_induction jet_reach l with rw [places, places.eq_1 σ]
  --> eq : ∀ a ≤ 0, ρ a = σ a
  --> ⊢ (if 0 = 0 then [] else (ρ ((0 - 1) % 16 / 2), (0 - 1) % 16 % 2) :: places ρ ((0 - 1) / 16)) = if 0 = 0 then [] else (σ ((0 - 1) % 16 / 2), (0 - 1) % 16 % 2) :: places σ ((0 - 1) / 16)
  | case1 => rfl
  --> h✝ : ¬l = 0
  --> ih : (∀ a ≤ jet_reach ((l - 1) / 16), ρ a = σ a) → places ρ ((l - 1) / 16) = places σ ((l - 1) / 16)
  --> eq : ∀ a ≤ max ((l - 1) % 16 / 2) (jet_reach ((l - 1) / 16)), ρ a = σ a
  --> ⊢ (if l = 0 then [] else (ρ ((l - 1) % 16 / 2), (l - 1) % 16 % 2) :: places ρ ((l - 1) / 16)) = if l = 0 then [] else (σ ((l - 1) % 16 / 2), (l - 1) % 16 % 2) :: places σ ((l - 1) / 16)
  | case2 l _ ih => rw [ih (by grind), eq _ (le_max_left ..)]

end

/-! ## Kernels -/

section

variable (k : ℕ)

/-- A named kernel. -/
noncomputable def kernel : Kernel :=
  radial (kernel_seed k) (kernel_low k) (kernel_length k) (kernel_weight k)

@[simp] theorem star_kernel : star (kernel k) = kernel k := star_radial ..

@[simp] theorem ofReal_re_kernel : (kernel k).re.ofReal = kernel k :=
  Obs.ext fun r => Complex.conj_eq_iff_re.1 congr($(star_kernel k) r)

@[simp] theorem kernel_neg (r : Point 2) : kernel k (-r) = kernel k r := by
  simpa [kernel] using jet_radial_neg r 0 0 ..

theorem mode_jet_eq (seed m n k : ℕ) : mode_jet seed m n k = jetCoeff seed m n k := by
  induction m generalizing k with
  --> ⊢ mode_jet seed 0 n k = jetCoeff seed 0 n k
  | zero => induction n <;> rw [mode_jet] <;> simp [jetCoeff, prod_range_succ_comm, *]
  --> ih : ∀ (k : ℕ), mode_jet seed m n k = jetCoeff seed m n k
  --> ⊢ mode_jet seed (m + 1) n k = jetCoeff seed (m + 1) n k
  | succ m ih => rw [mode_jet]; /-> ⊢ (if m + 1 = 0 then if n = 0 then ↑(if k = 0 then 1 else 0) else -(↑seed / 2 + ↑(2 * (n - 1))) * mode_jet seed (m + 1) (n - 1) k else (if k = 0 then 0 else ↑(2 * (n + 1 - k)) * mode_jet seed (m + 1 - 1) n (k - 1)) - (↑seed / 2 + ↑(2 * (m + 1 - 1 + k))) * mode_jet seed (m + 1 - 1) n k) = jetCoeff seed (m + 1) n k -/ simp [jetCoeff, ih]

/-- The softened interaction. -/
noncomputable def softCoulomb : Obs (Point 2) ℝ := (kernel 0).re + (kernel 1).re

theorem softCoulomb_neg (r : Point 2) : softCoulomb (-r) = softCoulomb r := by simp [softCoulomb]

/-- The paper's `W`, for the interaction and the coupling that the data give. -/
noncomputable abbrev Sample.potentialEnergy {e : Fin 2 → Point 2} (s : Sample e) :=
  gas_coupling • jellium (backgroundCharge e s.n) (s.n ^ 2) softCoulomb

end

/-! ## Atoms -/

variable {e : Fin 2 → Point 2} (s : Sample e) (ρ : Labels (s.n ^ 2)) {kind a b c k l p q : ℕ}
  (f x : ℕ)

/-- The potential energy of an electron, or the sum of a kernel over its neighbours. The paper's `f`
is the gradient of the first. -/
noncomputable def mark (k : ℕ) : Charge (s.n ^ 2) → Obs (Config 2 (s.n ^ 2)) ℝ
  | none => 0
  | some i => if k = 0 then gas_coupling • field (backgroundCharge e s.n) i softCoulomb
    else field 0 i (kernel k).re

/-- The value of an atom of each kind, given its roots `a`, `b`, `c`, name `k` and jet `l`.
* 0 and 1 are constants: a number from the data, and a derivative of a kernel at the origin.
* 2 is `N (N - 1) ⋯`, with `l` factors. It turns an average over labels into a sum.
* 3 is a derivative of a kernel between two roots.
* 4 is a derivative of `log ψ`, such as `v` or `A`.
* 5 is a derivative of a mark.
* 6 and 7 are derivatives of a fork, and of its conjugate. -/
noncomputable def meaning (a b c k l : ℕ) : ℕ → Quantity (s.n ^ 2)
  | 0 => number_value l • 1
  | 1 => kernel_origin k l • 1
  | 2 => ((s.n ^ 2).descFactorial l : ℝ) • 1
  | 3 => s.bond (ρ a) (ρ b) (jet (couple_left l) (couple_right l) (kernel k))
  | 4 => logJet s.drift (places ρ l)
  | 5 => nablas (places ρ l) (mark s k (ρ a)).ofReal
  | m + 6 => nablas (places ρ (couple_left l)) <|
    mirror m (fork (backgroundCharge e s.n) (65536 * couple_right l + k) (ρ a) (ρ b) (ρ c))

/-- The value of an atom. -/
noncomputable def atom : Quantity (s.n ^ 2) :=
  meaning s ρ (atom_a x) (atom_b x) (atom_c x) (atom_name x) (atom_jet x) (atom_kind x)

theorem atom_fields :
    atom_kind x ≤ 7 ∧ atom_a x ≤ 7 ∧ atom_b x ≤ 7 ∧ atom_c x ≤ 7 ∧ atom_name x < 262144 := by
  unfold atom_kind atom_a atom_b atom_c atom_name
  --> ⊢ x % 8 ≤ 7 ∧ x / 8 % 8 ≤ 7 ∧ x / 64 % 8 ≤ 7 ∧ x / 512 % 8 ≤ 7 ∧ x / 4096 % 262144 < 262144
  omega

/-- An atom depends only on the roots up to its `atom_reach`. -/
theorem reaches_atom : Reaches (atom_reach x) (atom s · x) := fun ρ σ eq => by
  --> ⊢ (fun x_1 => atom s x_1 x) ρ = (fun x_1 => atom s x_1 x) σ
  have := (atom_fields x).1
  --> this : atom_kind x ≤ 7
  simp only [atom, atom_reach] at eq ⊢
  --> eq : ∀ a ≤ max (max (atom_a x) (atom_b x)) (if atom_kind x < 4 then 0 else max (atom_c x) (jet_reach (atom_places x))), ρ a = σ a
  --> ⊢ meaning s ρ (atom_a x) (atom_b x) (atom_c x) (atom_name x) (atom_jet x) (atom_kind x) = meaning s σ (atom_a x) (atom_b x) (atom_c x) (atom_name x) (atom_jet x) (atom_kind x)
  have jets (le : 4 ≤ atom_kind x) : places ρ (atom_places x) = places σ (atom_places x) :=
    reaches_places _ (by grind)
  rw [atom_places, atom_up] at jets
  --> jets : 4 ≤ atom_kind x → places ρ (if atom_kind x < 6 then atom_jet x else couple_left (atom_jet x)) = places σ (if atom_kind x < 6 then atom_jet x else couple_left (atom_jet x))
  interval_cases atom_kind x <;> simp at jets <;> simp [meaning, jets, eq]

variable {s ρ}

/-- The code of an atom determines its fields, if they are small enough. -/
theorem atom_atom_code (h : kind ≤ 7 ∧ a ≤ 7 ∧ b ≤ 7 ∧ c ≤ 7 ∧ k < 262144) :
    atom s ρ (atom_code kind a b c k l) = meaning s ρ a b c k l kind := by
  have same : atom_kind (atom_code kind a b c k l) = kind := by unfold atom_kind atom_code; /-> ⊢ (kind + 8 * a + 64 * b + 512 * c + 4096 * if kind = 4 then l else k + 262144 * l) % 8 = kind -/ omega
  rw [atom, atom_jet, same, atom_a, atom_b, atom_c, atom_name, atom_code]
  split_ifs with four
  --> four : kind = 4
  --> ⊢ meaning s ρ ((kind + 8 * a + 64 * b + 512 * c + 4096 * l) / 8 % 8) ((kind + 8 * a + 64 * b + 512 * c + 4096 * l) / 64 % 8) ((kind + 8 * a + 64 * b + 512 * c + 4096 * l) / 512 % 8) ((kind + 8 * a + 64 * b + 512 * c + 4096 * l) / 4096 % 262144) ((kind + 8 * a + 64 * b + 512 * c + 4096 * l) / 4096) kind = meaning s ρ a b c k l kind
  · simp only [four, meaning]
    --> ⊢ logJet s.drift (places ρ ((4 + 8 * a + 64 * b + 512 * c + 4096 * l) / 4096)) = logJet s.drift (places ρ l)
    congr 2
    --> ⊢ (4 + 8 * a + 64 * b + 512 * c + 4096 * l) / 4096 = l
    omega
  --> four : ¬kind = 4
  --> ⊢ meaning s ρ ((kind + 8 * a + 64 * b + 512 * c + 4096 * (k + 262144 * l)) / 8 % 8) ((kind + 8 * a + 64 * b + 512 * c + 4096 * (k + 262144 * l)) / 64 % 8) ((kind + 8 * a + 64 * b + 512 * c + 4096 * (k + 262144 * l)) / 512 % 8) ((kind + 8 * a + 64 * b + 512 * c + 4096 * (k + 262144 * l)) / 4096 % 262144) ((kind + 8 * a + 64 * b + 512 * c + 4096 * (k + 262144 * l)) / 4096 / 262144) kind = meaning s ρ a b c k l kind
  · congr 1 <;> omega

variable (hρ : IsLabelling ρ)
include hρ

/-- The checker's normal form of a bond. Its roots are in order, and a bond from an electron to
itself is a constant. -/
theorem atom_bond (ha : a ≤ 7) (hb : b ≤ 7) (hk : k < 262144) :
    bond_factor a b p q • atom s ρ (bond_atom a b k p q) =
      s.bond (ρ a) (ρ b) (jet p q (kernel k)) := by
  rw [bond_factor, bond_atom]
  --> ⊢ (if a = b ∧ a ≠ 0 then ↑(if p = q then 1 else 0) else if b < a then (-1) ^ (p + q) else 1) • atom s ρ (if a = b ∧ a ≠ 0 then atom_code 1 0 0 0 k p else atom_code 3 (min a b) (max a b) 0 k (couple p q)) = …
  by_cases h : a = b ∧ a ≠ 0
  --> h : a = b ∧ a ≠ 0
  · obtain ⟨i, hi⟩ := hρ.exists_some a
    --> i : Fin (s.n ^ 2);  hi : ρ a = some i
    rw [ite_eq_left h, ite_eq_left h, atom_atom_code (by omega), ← h.1, hi]
    --> ⊢ ↑(if p = q then 1 else 0) • meaning s ρ 0 0 0 k p 1 = (s.bond (some i) (some i)) ((jet p q) (kernel k))
    ext
    --> x✝ : Config 2 (s.n ^ 2)
    --> ⊢ (↑(if p = q then 1 else 0) • meaning s ρ 0 0 0 k p 1) x✝ = ((s.bond (some i) (some i)) ((jet p q) (kernel k))) x✝
    simp [meaning, kernel, jet_radial_zero, kernel_origin, origin, mode_jet_eq, -ite_smul,
      apply_ite Complex.ofReal]
  --> h : ¬(a = b ∧ a ≠ 0)
  rw [ite_eq_right h, ite_eq_right h, atom_atom_code (by omega)]
  --> ⊢ (if b < a then (-1) ^ (p + q) else 1) • meaning s ρ (min a b) (max a b) 0 k (couple p q) 3 = …
  split_ifs with lt
  --> lt : b < a  ⊢ (-1) ^ (p + q) • … = …
  · rw [kernel, bond_swap _ _ _ fun _ => jet_radial_neg .., ← Complex.coe_smul]
    --> ⊢ ↑((-1) ^ (p + q)) • … = (-1) ^ (p + q) • (bond (backgroundCharge e s.n) (ρ b) (ρ a)) ((jet p q) (radial (kernel_seed k) (kernel_low k) (kernel_length k) (kernel_weight k)))
    simp [meaning, lt.le, kernel]
  --> lt : ¬b < a
  --> ⊢ 1 • meaning s ρ (min a b) (max a b) 0 k (couple p q) 3 = (s.bond (ρ a) (ρ b)) ((jet p q) (kernel k))
  · simp [meaning, not_lt.1 lt]

/-- **The checker moves atoms correctly**: it renames the roots, and conjugates if `f` is odd. -/
theorem moved_atom : moved (atom s ρ) f = fun x => mirror f (atom s (ρ ∘ root_image f) x) := by
  funext x
  --> x : ℕ  ⊢ moved (atom s ρ) f x = (mirror f) (atom s (ρ ∘ root_image f) x)
  obtain ⟨_, ha, hb, hc, hk⟩ := atom_fields x
  --> left✝ : atom_kind x ≤ 7;  ha : atom_a x ≤ 7;  hb : atom_b x ≤ 7;  hc : atom_c x ≤ 7
  --> hk : atom_name x < 262144
  apply root_image_le (f := f) at ha
  --> ha : root_image f (atom_a x) ≤ 7
  apply root_image_le (f := f) at hb
  --> hb : root_image f (atom_b x) ≤ 7
  apply root_image_le (f := f) at hc
  --> hc : root_image f (atom_c x) ≤ 7
  dsimp only [moved, atom_image, atom_image_factor]
  -- The three cases are the constants, the bonds, and the atoms that have a list of places.
  obtain h | h | h := lt_trichotomy (atom_kind x) 3
  --> h : atom_kind x < 3  ⊢ (long)
  · simp only [h, h.ne, ite_true, ite_false, one_smul, atom]
    --> ⊢ meaning s ρ (atom_a x) (atom_b x) (atom_c x) (atom_name x) (atom_jet x) (atom_kind x) = (mirror f) (meaning s (ρ ∘ root_image f) (atom_a x) (atom_b x) (atom_c x) (atom_name x) (atom_jet x) (atom_kind x))
    interval_cases atom_kind x <;> simp only [meaning, map_smul, map_one]
  --> h : atom_kind x = 3  ⊢ (long)
  · simp only [h, lt_irrefl, ite_true, ite_false, atom.eq_1 _ _ x, meaning, mirror_apply]
    split_ifs
    --> h✝ : f % 2 = 0
    --> ⊢ bond_factor (root_image f (atom_a x)) (root_image f (atom_b x)) (atom_up x) (atom_down x) • atom s ρ (bond_atom (root_image f (atom_a x)) (root_image f (atom_b x)) (atom_name x) (atom_up x) (atom_down x)) = (s.bond ((ρ ∘ root_image f) (atom_a x)) ((ρ ∘ root_image f) (atom_b x))) ((jet (couple_left (atom_jet x)) (couple_right (atom_jet x))) (kernel (atom_name x)))
    · exact atom_bond hρ ha hb hk
    --> h✝ : ¬f % 2 = 0
    --> ⊢ bond_factor (root_image f (atom_a x)) (root_image f (atom_b x)) (atom_up x) (atom_down x) • atom s ρ (bond_atom (root_image f (atom_a x)) (root_image f (atom_b x)) (atom_name x) (atom_down x) (atom_up x)) = star ((s.bond ((ρ ∘ root_image f) (atom_a x)) ((ρ ∘ root_image f) (atom_b x))) ((jet (couple_left (atom_jet x)) (couple_right (atom_jet x))) (kernel (atom_name x))))
    rw [star_bond, star_jet, star_kernel]
    --> ⊢ … = (bond (backgroundCharge e s.n) ((ρ ∘ root_image f) (atom_a x)) ((ρ ∘ root_image f) (atom_b x))) ((jet (couple_right (atom_jet x)) (couple_left (atom_jet x))) (kernel (atom_name x)))
    convert atom_bond (p := atom_down x) (q := atom_up x) hρ ha hb hk using 2 <;> try rfl
    --> ⊢ … = bond_factor (root_image f (atom_a x)) (root_image f (atom_b x)) (atom_down x) (atom_up x)
    simp only [bond_factor, add_comm, eq_comm (a := atom_up x)]
  --> h : 3 < atom_kind x  ⊢ (long)
  · rw [ite_eq_right h.ne', ite_eq_right h.not_gt, ite_eq_right h.ne', one_smul,
      atom_atom_code (by grind), atom, atom_placed, atom_places, atom_up, atom_down]
    interval_cases atom_kind x <;> simp only [meaning, mirror_nablas, mirror_logJet, mirror_ofReal,
      ← nablas_perm _ (places_image ..), ← logJet_perm _ s.curl (places_image ..)] <;>
      by_cases h : f % 2 = 0 <;> simp [h, mirror_apply]

/-- **The checker differentiates atoms correctly**, at the root `p / 2` with the sign `p % 2`. -/
theorem nabla_atom (hp : 2 ≤ p ∧ p < 16) :
    nabla (ρ (p / 2)) (p % 2) (atom s ρ x) = atom_deriv_factor p x • atom s ρ (atom_deriv p x) := by
  have fields := atom_fields x
  --> fields : atom_kind x ≤ 7 ∧ atom_a x ≤ 7 ∧ atom_b x ≤ 7 ∧ atom_c x ≤ 7 ∧ atom_name x < 262144
  have le : p / 2 ≤ 7 := by omega
  rw [atom_deriv, atom_deriv_factor, atom, apply_ite (atom s ρ), atom_atom_code fields,
    atom_placed, atom_places]
  match atom_kind x with
  | 0 | 1 | 2 => simp [meaning]
  | 3 =>
    rw [meaning, nabla_bond _ _ _ _ _ ((hρ.eq_none le).not.2 (by omega)), ← Complex.coe_smul]
    congr 1
    --> ⊢ ((if ρ (atom_a x) = ρ (p / 2) then 1 else 0) - if ρ (atom_b x) = ρ (p / 2) then 1 else 0) = ↑(if 3 < 3 ∨ 3 = 4 ∧ atom_jet x = 0 then 0 else if 3 = 3 then ↑(if atom_a x = p / 2 then 1 else 0) - ↑(if atom_b x = p / 2 then 1 else 0) else 1)
    · simp [hρ.eq_iff, fields, le, apply_ite Complex.ofReal]
    · rcases p.mod_two_eq_zero_or_one with t | t <;>
        simp [meaning, t, Nat.add_mod, jet_succ_left, jet_succ_right, atom_up, atom_down]
  | 4 =>
    by_cases empty : atom_jet x = 0
    --> empty : atom_jet x = 0  ⊢ (long)
    · simp [meaning, empty, logJet]
    --> empty : ¬atom_jet x = 0  ⊢ (long)
    · rw [meaning, nabla_logJet _ _ _ s.curl (by simp [places.eq_1 _ (atom_jet x), empty])]
      simp [meaning, empty, logJet_perm _ s.curl (places_insert _ _ hp.2)]
  | 5 | _ + 6 =>
    rw [meaning, nabla_nablas]
    simp +arith [meaning, atom_up, atom_down, nablas_perm _ (places_insert _ _ hp.2)]

end Jellium.Calculus

end Calculus.AtomFacts

section Calculus.FormulaFacts

/-! # What the formulas mean

The checker builds expressions with functions such as `Plus` and `Derivative`, and these do what
their names suggest. An expression has a `value`, which is an observable that depends on the labels,
and a `total`, in which the labels are averaged away. The steps of a certificate are statements
about such totals.

For example, `Times (Velocity 1 0) (Velocity 1 1)` is `|v|²` at the root `1`. Putting `Summed 1` in
front multiplies it by `N`, and then its total is the sum of `|vᵢ|²` over all the electrons. -/

open Finset Function Numerics

namespace Jellium.Calculus

open Ground

-- These take long to fail on observables.
attribute [-simp] RCLike.star_def BooleanRing.mul_add_mul

/-- `pair_move c a b` fixes the roots up to `c`, and sends the next two to `a` and `b`. -/
theorem pair_move_spec : ∀ c ≤ 1, ∀ a ≤ 7, ∀ b ≤ 7, letI f := pair_move c a b
    f % 2 = 0 ∧ (∀ k ≤ c, root_image f k = k) ∧
      root_image f (c + 1) = a ∧ root_image f (c + 2) = b := by
  decide +kernel

variable {e : Fin 2 → Point 2} {s : Sample e} {ρ : Labels (s.n ^ 2)} {r : Config 2 (s.n ^ 2)}
  {kind a b c f k l n p q t x y : ℕ}

variable (s ρ) in
/-- The value of an expression. -/
noncomputable def value : ℕ → Quantity (s.n ^ 2) := evalNode (atom s ρ)

@[simp] theorem value_whole : value s ρ (Whole n) = n := by
  simp [value, Whole, evalNode_leaf, Nat.cast_smul_eq_nsmul]

@[simp] theorem value_nought : value s ρ Nought = 0 := value_whole.trans Nat.cast_zero

@[simp] theorem value_unity : value s ρ Unity = 1 := value_whole.trans Nat.cast_one

theorem value_atom (h : kind ≤ 7 ∧ a ≤ 7 ∧ b ≤ 7 ∧ c ≤ 7 ∧ k < 262144) :
    value s ρ (Atom (atom_code kind a b c k l)) = meaning s ρ a b c k l kind := by
  simp [value, Atom, evalNode_leaf, atom_atom_code h]

@[simp] theorem value_plus : value s ρ (Plus x y) = value s ρ x + value s ρ y := by
  rw [Plus]
  --> ⊢ value s ρ (if x = Nought then y else if y = Nought then x else node_find 5 x y) = value s ρ x + value s ρ y
  split_ifs with h h
  --> h : x = Nought  ⊢ value s ρ y = value s ρ x + value s ρ y
  exacts [by simp [h], by simp [h], evalNode_sum _ _ _ (one_smul ℝ _)]

@[simp] theorem value_times : value s ρ (Times x y) = value s ρ x * value s ρ y := by
  rw [Times]
  --> ⊢ value s ρ (if x = Nought ∨ y = Unity then x else if y = Nought ∨ x = Unity then y else node_find 6 x y) = value s ρ x * value s ρ y
  split_ifs with h h
  on_goal 3 => exact evalNode_product ..
  --> h : x = Nought ∨ y = Unity  ⊢ value s ρ x = value s ρ x * value s ρ y
  all_goals rcases h with rfl | rfl <;> simp

@[simp] theorem value_negative : value s ρ (Negative x) = -value s ρ x := by
  rw [Negative, value_times]
  --> ⊢ value s ρ (node_find 1 1 1) * value s ρ x = -value s ρ x
  simp [value, evalNode_leaf]

@[simp] theorem value_minus : value s ρ (Minus x y) = value s ρ x - value s ρ y := by
  simp [Minus, sub_eq_add_neg]

theorem value_eq_of_vanishes (h : node_vanishes (Minus x y) = 1) : value s ρ x = value s ρ y :=
  sub_eq_zero.1 (value_minus.symm.trans (evalNode_eq_zero _ h))

@[simp] theorem value_signed : value s ρ (Signed n x) = (-1 : ℝ) ^ n • value s ρ x := by
  rw [Signed, neg_one_pow_eq_pow_mod_two]
  --> ⊢ value s ρ (if n % 2 = 0 then x else Negative x) = (-1) ^ (n % 2) • value s ρ x
  rcases n.mod_two_eq_zero_or_one with h | h <;> simp [h]

@[simp] theorem value_multiple : value s ρ (Multiple n x) = n * value s ρ x := by simp [Multiple]

@[simp] theorem value_number : value s ρ (Number n) = number_value n • 1 := value_atom (by omega)

@[simp] theorem value_coupled : value s ρ (Coupled x) = gas_coupling • value s ρ x := by
  simp [Coupled, gas_coupling]

@[simp] theorem value_summed :
    value s ρ (Summed n x) = ((s.n ^ 2).descFactorial n : ℝ) • value s ρ x := by
  simp [Summed, value_atom, meaning]

@[simp] theorem value_bond (hk : k < 262144) :
    value s ρ (Bond k p q) = s.bond (ρ 1) (ρ 2) (jet p q (kernel k)) := by
  simp [Bond, value_atom, meaning, hk]

@[simp] theorem value_velocity (ha : a ≤ 7) (ht : t < 2) :
    value s ρ (Velocity a t) = velocity s.drift (ρ a) t := by
  rw [Velocity, value_atom (by omega), meaning, show 2 * a + t = 16 * 0 + (2 * a + t) by omega,
    places_cons ρ 0 (by omega), places_zero, logJet, nablas_nil]
  --> ⊢ velocity s.drift (ρ ((2 * a + t) / 2), (2 * a + t) % 2).1 (ρ ((2 * a + t) / 2), (2 * a + t) % 2).2 = velocity s.drift (ρ a) t
  dsimp only
  --> ⊢ velocity s.drift (ρ ((2 * a + t) / 2)) ((2 * a + t) % 2) = velocity s.drift (ρ a) t
  congr <;> omega

@[simp] theorem value_mark (hk : k < 262144) (ha : a ≤ 7) :
    value s ρ (Mark k a) = (mark s k (ρ a)).ofReal := by
  simp [Mark, value_atom, meaning, hk, ha]

/-- A scalar has only constant atoms, so the checker can evaluate it. -/
@[simp] theorem value_scalar : value s ρ (Scalar n) = scalar_value n • 1 := by
  rw [show scalar_value n = evalNode atom_value (Scalar n) from rfl,
    ← Algebra.algebraMap_eq_smul_one, ← Algebra.ofId_apply, map_evalNode]
  --> ⊢ value s ρ (Scalar n) = evalNode (fun x => (Algebra.ofId ℝ (Quantity (s.n ^ 2))) (atom_value x)) (Scalar n)
  refine evalNode_inspected _ _ atom_kind fun x h => ?_
  --> x : ℕ;  h : atom_kind x ≤ 1  ⊢ atom s ρ x = (Algebra.ofId ℝ (Quantity (s.n ^ 2))) (atom_value x)
  rw [atom, atom_value, Algebra.ofId_apply, Algebra.algebraMap_eq_smul_one]
  --> ⊢ meaning s ρ (atom_a x) (atom_b x) (atom_c x) (atom_name x) (atom_jet x) (atom_kind x) = (if atom_kind x = 0 then number_value (atom_jet x) else kernel_origin (atom_name x) (atom_jet x)) • 1
  interval_cases atom_kind x <;> rfl

/-- `Within x n` is `x` if that has no root above `n`, and otherwise zero. So a step can enforce its
conditions by itself, and is sound for any arguments. -/
theorem reaches_within (x n : ℕ) : Reaches n (value s · (Within x n)) := fun _ _ eq =>
  evalNode_inspected _ _ atom_reach fun x h => (reaches_atom s x).mono h eq

/-- Long sums are balanced trees. The checker can't pass a function as an argument, so each sum has
a recursion `F` of its own, which `h` recognises. -/
theorem value_tree {F : ℕ → ℕ → ℕ} {G : ℕ → ℕ} (h : ∀ i n, F i n = if n = 0 then Nought else
    if n = 1 then G i else Plus (F i (n / 2)) (F (i + n / 2) (n - n / 2))) (i n : ℕ) :
    value s ρ (F i n) = ∑ j ∈ range n, value s ρ (G (i + j)) := by
  induction n using Nat.strong_induction_on generalizing i with | _ n ih =>
  --> ih : ∀ m < n, ∀ (i : ℕ), value s ρ (F i m) = ∑ j ∈ range m, value s ρ (G (i + j))
  rw [h]
  --> ⊢ value s ρ (if n = 0 then Nought else if n = 1 then G i else Plus (F i (n / 2)) (F (i + n / 2) (n - n / 2))) = …
  split_ifs with eq eq
  --> eq : n = 0  ⊢ value s ρ Nought = ∑ j ∈ range n, value s ρ (G (i + j))
  · simp [eq]
  --> eq✝ : ¬n = 0;  eq : n = 1  ⊢ value s ρ (G i) = ∑ j ∈ range n, value s ρ (G (i + j))
  · simp [eq]
  --> eq✝ : ¬n = 0;  eq : ¬n = 1
  --> ⊢ value s ρ (Plus (F i (n / 2)) (F (i + n / 2) (n - n / 2))) = ∑ j ∈ range n, value s ρ (G (i + j))
  rw [value_plus, ih _ (by omega), ih _ (by omega)]
  --> ⊢ ∑ j ∈ range (n / 2), value s ρ (G (i + j)) + ∑ j ∈ range (n - n / 2), value s ρ (G (i + n / 2 + j)) = …
  simp only [add_assoc]
  --> ⊢ … + ∑ x ∈ range (n - n / 2), value s ρ (G (i + (n / 2 + x))) = …
  rw [← sum_range_add (value s ρ <| G <| i + ·), Nat.add_sub_cancel' (n.div_le_self 2)]

/-- A balanced tree that sums over the entries of a matrix. -/
theorem value_table {F G : ℕ → ℕ → ℕ} (h : ∀ i n, F i n = if n = 0 then Nought else
    if n = 1 then G (i / k) (i % k) else Plus (F i (n / 2)) (F (i + n / 2) (n - n / 2))) :
    value s ρ (F 0 (k * k)) = ∑ a ∈ range k, ∑ b ∈ range k, value s ρ (G a b) := by
  simp only [value_tree h, zero_add, ← sum_range_mul_div_mod]

section

variable (hρ : IsLabelling ρ)
include hρ

theorem value_image : value s ρ (Image x f) = mirror f (value s (ρ ∘ root_image f) x) := by
  rw [Image]
  --> ⊢ value s ρ (if x = Nought ∨ f = 0 then x else node_find 3 x f) = (mirror f) (value s (ρ ∘ root_image f) x)
  split_ifs with h
  --> h : x = Nought ∨ f = 0  ⊢ value s ρ x = (mirror f) (value s (ρ ∘ root_image f) x)
  · rcases h with rfl | rfl <;> simp [mirror_apply, root_image_of_lt]
  --> h : ¬(x = Nought ∨ f = 0)  ⊢ value s ρ (node_find 3 x f) = (mirror f) (value s (ρ ∘ root_image f) x)
  · rw [value, evalNode_image, moved_atom f hρ, value, map_evalNode]

@[simp] theorem value_conjugate : value s ρ (Conjugate x) = star (value s ρ x) := by
  simp [Conjugate, value_image, hρ, mirror_apply, root_image_of_lt]

@[simp] theorem value_intensity : value s ρ (Intensity x) = value s ρ x * star (value s ρ x) := by
  rw [Intensity, value_times, value_conjugate hρ]

/-- `Between` moves a bond from the roots `1` and `2` to any others. -/
theorem value_between {K : Kernel} (h : ∀ ρ, value s ρ x = s.bond (ρ 1) (ρ 2) K) (ha : a ≤ 7)
    (hb : b ≤ 7) : value s ρ (Between x a b) = s.bond (ρ a) (ρ b) K := by
  simp [Between, value_image, hρ, mirror_apply, pair_move_spec 0 zero_le_one a ha b hb, h]

@[simp] theorem value_derivative (ha : a ≤ 7) :
    value s ρ (Derivative x a t) = nabla (ρ a) t (value s ρ x) := by
  rw [Derivative]
  --> ⊢ value s ρ (if x = Nought ∨ a = 0 then Nought else node_find 4 x (2 * a + t % 2)) = (nabla (ρ a) t) (value s ρ x)
  split_ifs with h
  --> h : x = Nought ∨ a = 0  ⊢ value s ρ Nought = (nabla (ρ a) t) (value s ρ x)
  · rcases h with rfl | rfl <;> simp [hρ.zero]
  --> h : ¬(x = Nought ∨ a = 0)
  --> ⊢ value s ρ (node_find 4 x (2 * a + t % 2)) = (nabla (ρ a) t) (value s ρ x)
  refine evalNode_deriv _ _ _ ((nabla (ρ a) t).restrictScalars ℝ) fun x => ?_
  --> h : ¬(x✝ = Nought ∨ a = 0)
  --> ⊢ (Derivation.restrictScalars ℝ (nabla (ρ a) t)) (atom s ρ x) = atom_deriv_factor (2 * a + t % 2) x • atom s ρ (atom_deriv (2 * a + t % 2) x)
  rw [← nabla_atom _ hρ (by omega), Nat.mul_add_mod]
  --> ⊢ … = (nabla (ρ ((2 * a + t % 2) / 2)) (t % 2 % 2)) (atom s ρ x)
  simp [Nat.mul_add_div, nabla]

@[simp] theorem value_derivatives :
    value s ρ (Derivatives x l) = nablas (places ρ l) (value s ρ x) := by
  fun_induction Derivatives x l with
  --> ⊢ value s ρ x✝ = (nablas (places ρ 0)) (value s ρ x✝)
  | case1 => simp
  | case2 x l h ih =>
    --> h : ¬l = 0
    --> ih : value s ρ (Derivatives (Derivative x ((l - 1) % 16 / 2) ((l - 1) % 16 % 2)) ((l - 1) / 16)) = (nablas (places ρ ((l - 1) / 16))) (value s ρ (Derivative x ((l - 1) % 16 / 2) ((l - 1) % 16 % 2)))
    --> ⊢ value s ρ (Derivatives (Derivative x ((l - 1) % 16 / 2) ((l - 1) % 16 % 2)) ((l - 1) / 16)) = (nablas (places ρ l)) (value s ρ x)
    rw [ih, value_derivative hρ (by omega), places.eq_1 ρ l, ite_eq_right h, nablas_cons]

end

/-! ## Totals -/

variable (s) in
/-- The real part of an expression at the configuration `r`, averaged over the labels. -/
noncomputable def total (x : ℕ) (r : Config 2 (s.n ^ 2)) : ℝ := average fun ρ => (value s ρ x r).re

/-- A certificate may quote some *lemmas*: polynomials whose totals are nonnegative for a reason
that its steps don't know. Ours are the paper's forms `Q₃` and `Q₃′`, on triangles. -/
def LemmasHold : Prop := ∀ j < lemma_count, ∀ ⦃e⦄ (s : Sample e) r, 0 ≤ total s (lemma_node j) r

theorem LemmasHold.of_none (h : lemma_count = 0) : LemmasHold := by simp [LemmasHold, h]

theorem average_congr {F G : Labels (s.n ^ 2) → ℝ} (h : ∀ ρ, IsLabelling ρ → F ρ = G ρ) :
    average F = average G :=
  expect_congr rfl fun σ _ => h _ (isLabelling_labels s.seven_le σ)

theorem average_nonneg {F : Labels (s.n ^ 2) → ℝ} (h : ∀ ρ, IsLabelling ρ → 0 ≤ F ρ) :
    0 ≤ average F :=
  expect_nonneg fun σ _ => h _ (isLabelling_labels s.seven_le σ)

theorem total_nonneg (h : ∀ ρ, IsLabelling ρ → 0 ≤ (value s ρ x r).re) : 0 ≤ total s x r :=
  average_nonneg h

@[simp] theorem total_nought : total s Nought r = 0 := by simp [total, average]

theorem total_plus : total s (Plus x y) r = total s x r + total s y r := by
  simp only [total, average, value_plus, add_apply, Complex.add_re, expect_add_distrib]

theorem total_minus : total s (Minus x y) r = total s x r - total s y r := by
  simp only [total, average, value_minus, sub_apply, Complex.sub_re, expect_sub_distrib]

theorem total_times {c : ℝ} (h : ∀ ρ, value s ρ x = c • 1) :
    total s (Times x y) r = c * total s y r := by
  simp [total, average, h, mul_expect]

theorem total_summed : total s (Summed n x) r = (s.n ^ 2).descFactorial n * total s x r :=
  total_times fun _ => value_atom (by omega)

theorem total_summed_nonneg (h : 0 ≤ total s x r) : 0 ≤ total s (Summed n x) r :=
  total_summed (s := s) ▸ mul_nonneg (Nat.cast_nonneg _) h

/-- A step whose conditions fail gives nothing. -/
theorem total_guard_nonneg {P : Prop} [Decidable P] (h : P → 0 ≤ total s x r) :
    0 ≤ total s (if P then x else Nought) r :=
  iteInduction (motive := (0 ≤ total s · r)) h fun _ => total_nought.ge

/-- Short sums add one term at a time. -/
theorem total_chain {F G : ℕ → ℕ}
    (h : ∀ n, F n = if n = 0 then Nought else Plus (F (n - 1)) (G n)) :
    total s (F n) r = ∑ a ∈ range n, total s (G (a + 1)) r :=
  .symm <| sum_range_induction _ (fun n => total s (F n) r)
    (by rw [h, ite_eq_left rfl, total_nought]) _
    fun n _ => by rw [h, ite_eq_right n.succ_ne_zero, total_plus, Nat.add_sub_cancel]

/-- **The checker's sums over all charges.** The term of the root `a` is `G a`. The roots up to `n`
are already in use, and the next stands for all other electrons. We call `n` the *level* of a
step. -/
theorem total_charges {F G : ℕ → ℕ} (h : ∀ k, F k = if k = 0 then Nought else
      Plus (F (k - 1)) (Summed (max n (k - 1)) (G (k - 1)))) (hn : n < 7)
    (B : Labels (s.n ^ 2) → Charge (s.n ^ 2) → Quantity (s.n ^ 2)) (reach : Reaches n B)
    (eq : ∀ ρ, IsLabelling ρ → ∀ a ≤ 7, value s ρ (G a) = B ρ (ρ a)) (r) :
    total s (F (n + 2)) r = (s.n ^ 2).descFactorial n * average fun ρ => ((∑ j, B ρ j) r).re := by
  simp only [total_chain h, total_summed, _root_.sum_apply, Complex.re_sum, Nat.add_sub_cancel]
  --> ⊢ ∑ x ∈ range (n + 2), ↑((s.n ^ 2).descFactorial (max n x)) * total s (G x) r = ↑((s.n ^ 2).descFactorial n) * average fun ρ => ∑ i, ((B ρ i) r).re
  rw [← Reaches.sum_average (fun _ _ eq => by simp only [reach eq]) (hn.trans_le s.seven_le)]
  --> ⊢ … = ∑ a ∈ range (n + 2), ↑((s.n ^ 2).descFactorial (max n a)) * average fun ρ => ((B ρ (ρ a)) r).re
  refine sum_below_congr rfl fun a ha => ?_
  --> a : ℕ;  ha : a < n + 2
  --> ⊢ … * total s (G a) r = ↑((s.n ^ 2).descFactorial (max n a)) * average fun ρ => ((B ρ (ρ a)) r).re
  rw [total, average_congr fun ρ hρ => by rw [eq ρ hρ a (by omega)]]

/-- **The long identity has the total zero.** Permuting a term's roots, or conjugating it, does not
change its total. That needs no symmetry of the drift. -/
theorem LedgerFacts.total_eq_zero (h : LedgerFacts) : total s ledger_node r = 0 := by
  have each (t) : average (fun ρ => (evalTerm (atom s ρ) ledger_node t r).re) =
      average fun ρ => (evalTerm (moved (atom s ρ) (ledger_move t)) ledger_node t r).re := by
    rw [← IsShuffle.average_comp (f := root_image (ledger_move t)) (isShuffle_root_symmetry _)
      s.seven_le]
    --> ⊢ (average fun ρ => ((evalTerm (atom s (ρ ∘ root_image (ledger_move t))) ledger_node t) r).re) = …
    exact average_congr fun ρ hρ => by rw [moved_atom _ hρ, ← map_evalTerm, re_mirror]
  simp only [total, value, evalNode, _root_.sum_apply, Complex.re_sum, average,
    expect_sum_comm] at each ⊢
  --> each : ∀ (t : ℕ), (univ.expect fun i => ((evalTerm (atom s (labels i)) ledger_node t) r).re) = univ.expect fun i => ((evalTerm (moved (atom s (labels i)) (ledger_move t)) ledger_node t) r).re
  --> ⊢ (∑ j ∈ range (node_size ledger_node), univ.expect fun i => ((evalTerm (atom s (labels i)) ledger_node j) r).re) = 0
  simp only [each, ← ledger_length.eq_1]
  --> ⊢ (∑ x ∈ range ledger_length, univ.expect fun i => ((evalTerm (moved (atom s (labels i)) (ledger_move x)) ledger_node x) r).re) = 0
  simp only [← expect_sum_comm, ← Complex.re_sum, ← _root_.sum_apply, h.sum_evalTerm]
  --> ⊢ (univ.expect fun i => (0 r).re) = 0
  exact expect_const_zero _

/-! ## Steps that need the ground state -/

variable (s) in
/-- Some rule of the sample makes the total of `x` nonnegative. -/
def Certifies (x : ℕ) : Prop := IsCertified (axes 2 _) s.potentialEnergy s.drift (total s x)

theorem certifies_guard {P : Prop} [Decidable P] (h : P → Certifies s x) :
    Certifies s (if P then x else Nought) :=
  iteInduction h fun _ => .of_nonneg fun _ => total_nought.ge

/-- It is enough to find a rule for each labelling. -/
theorem certifies_of_total {F : Labels (s.n ^ 2) → Config 2 (s.n ^ 2) → ℝ}
    (eq : ∀ r, total s x r = n * average fun ρ => F ρ r)
    (h : ∀ ρ, IsLabelling ρ → IsCertified (axes 2 _) s.potentialEnergy s.drift (F ρ)) :
    Certifies s x := by
  simp only [Certifies, funext eq, average, expect_eq_sum_div_card, div_eq_inv_mul, ← mul_assoc]
  --> ⊢ IsCertified (⇑(axes 2 (s.n ^ 2))) s.potentialEnergy s.drift fun x => ↑n * (↑(#univ))⁻¹ * ∑ i, F (labels i) x
  exact .const_mul (by positivity) (.sum _ fun σ => h _ (isLabelling_labels s.seven_le σ))

end Jellium.Calculus

end Calculus.FormulaFacts

section Calculus.ForkFacts

/-! # Forks in the long identity

Forks arise when a star is multiplied out, and as the kernels of rules on triangles. The long
identity treats each as one atom. All that it needs to know is how to differentiate them, and how to
add them. -/

open Finset Numerics

namespace Jellium.Calculus

open Ground

variable {e : Fin 2 → Point 2} {s : Sample e} {ρ : Labels (s.n ^ 2)} {a f t v w turn move : ℕ}

/-- `fork_deriv f v t` differentiates the arm `v`, if the digit that counts this does not
overflow. -/
theorem fork_deriv_spec (room : ∀ v < 2, ∀ u < 2, fork_jet f v u < 15) (hv : v < 2) :
    fork_line (fork_deriv f v t) = fork_line f ∧ ∀ u < 2, ∀ K, forkJet (fork_deriv f v t) u K =
      if u = v then ladder t (forkJet f u K) else forkJet f u K := by
  have lt := t.mod_lt two_pos
  --> lt : t % 2 < 2
  have digits : fork_line (fork_deriv f v t) = fork_line f ∧ ∀ u < 2, ∀ r < 2,
      fork_jet (fork_deriv f v t) u r = fork_jet f u r + if u = v ∧ r = t % 2 then 1 else 0 := by
    specialize room v hv _ lt
    --> room : fork_jet f v (t % 2) < 15
    simp only [Nat.forall_lt_succ_right, fork_deriv, fork_jet, fork_line] at room ⊢
    --> room : f / 16 ^ (2 * v + t % 2) % 16 < 15  ⊢ (long)
    interval_cases v <;> interval_cases t % 2 <;> norm_num at room ⊢ <;> omega
  refine ⟨digits.1, fun u hu K => ?_⟩
  --> u : ℕ;  hu : u < 2;  K : Kernel
  rw [ladder, ← wirtinger_mod, forkJet, digits.2 u hu 0 two_pos, digits.2 u hu 1 one_lt_two]
  --> ⊢ (jet (fork_jet f u 0 + if u = v ∧ 0 = t % 2 then 1 else 0) (fork_jet f u 1 + if u = v ∧ 1 = t % 2 then 1 else 0)) K = if u = v then (wirtinger (ContinuousLinearMap.id ℝ (Point 2)) (t % 2)) ((forkJet f u) K) else (forkJet f u) K
  by_cases h : u = v <;> interval_cases t % 2 <;> simp [h, forkJet, jet_succ_left, jet_succ_right]

/-- **The derivative of a fork is a sum of forks.** -/
theorem nabla_fork (room : ∀ v < 2, ∀ u < 2, fork_jet f v u < 15) {c : Charge (s.n ^ 2)}
    (hc : c ≠ none) (i j k : Charge (s.n ^ 2)) : letI δ i : ℂ := if i = c then 1 else 0
    letI F f := fork (backgroundCharge e s.n) f i j k
    nabla c t (F f) = (δ i - δ j) • F (fork_deriv f 0 t) + (δ i - δ k) • F (fork_deriv f 1 t) := by
  simp only [fork, lineSum, fork_deriv_spec room two_pos, fork_deriv_spec room one_lt_two, map_sum,
    smul_sum, ← sum_add_distrib, Nat.reduceLT, reduceIte, Nat.reduceEqDiff]
  congr! 3
  --> a✝² : x✝² ∈ range (line_boxes (fork_line f));  a✝¹ : x✝¹ ∈ range (line_size (fork_line f) x✝² 0)
  --> a✝ : x✝ ∈ range (line_size (fork_line f) x✝² 1)  ⊢ (long)
  rw [Derivation.map_smul_of_tower, Derivation.leibniz, nabla_bond _ _ _ _ _ hc,
    nabla_bond _ _ _ _ _ hc]
  ext x
  --> x : Config 2 (s.n ^ 2)  ⊢ (long)
  simp only [smul_eq_mul, Obs.real_smul_apply, add_apply, mul_apply, smul_apply]
  ring

theorem value_fork : letI σ := ρ ∘ root_image move
    value s ρ (Fork f turn move) = mirror move (mirror turn (fork (backgroundCharge e s.n) f (σ 1)
      (σ (if turn < 2 then 2 else 3)) (σ (if turn < 2 then 3 else 2)))) := by
  rw [Fork, value_atom (by grind [root_image_le]), add_comm 6]
  --> ⊢ meaning s ρ (root_image move 1) (root_image move (if turn < 2 then 2 else 3)) (root_image move (if turn < 2 then 3 else 2)) (f % 65536) (couple 0 (f / 65536)) ((move + turn) % 2 + 6) = …
  simp only [meaning, couple_spec, places_zero, nablas_nil, Nat.div_add_mod, mirror_apply]
  split_ifs <;> first | omega | simp

theorem mirror_zero {N : ℕ} (X : Quantity N) : mirror 0 X = X := rfl

theorem value_line : value s ρ (Line w) =
    lineSum w fun l n l' k => s.bond (ρ 1) (ρ 2) (arm l n) * s.bond (ρ 1) (ρ 3) (arm l' k) := by
  simp [Line, value_fork, mirror_zero, root_image_of_lt, fork_line_eq]

/-- A certificate may replace the derivative of a fork by its expansion. -/
theorem value_leibniz (hρ : IsLabelling ρ) : value s ρ (Leibniz f move a t) = 0 := by
  rw [Leibniz, apply_ite (value s ρ), value_nought, ite_eq_right_iff]
  rintro ⟨pos, ha, room⟩
  --> pos : 0 < a;  ha : a ≤ 7;  room : ∀ v < 2, ∀ u < 2, fork_jet f v u < 15  ⊢ (long)
  have swap (X) : nabla (ρ a) t (mirror move X) = mirror move (nabla (ρ a) (t + move) X) := by
    simp only [mirror_nabla, show (t + move + move) % 2 = t % 2 by omega, nabla, wirtinger_mod]
  simp [value_derivative hρ ha, swap, value_fork, mirror_zero, apply_ite (value s ρ), sub_smul,
    nabla_fork room ((hρ.eq_none ha).not.2 pos.ne'), hρ.eq_iff (root_image_le _) ha,
    apply_ite (mirror move)]

/-- It may also replace the threads of a line by that line. -/
theorem value_blend : value s ρ (Blend w move) = 0 := by
  rw [Blend, apply_ite (value s ρ), value_nought, ite_eq_right_iff]
  --> ⊢ (line_threads w ≠ 0 ∧ ∀ i < line_threads w, thread_fits w (line_start w + i) = 1) → value s ρ (Minus (Fork (65536 * w) 0 move) (Threads move (line_start w) (line_threads w))) = 0
  rintro ⟨ne, fits⟩
  --> ne : line_threads w ≠ 0;  fits : ∀ i < line_threads w, thread_fits w (line_start w + i) = 1
  rw [value_minus, value_fork, ← sum_thread _ _ _ _ ne fits, value_tree (Threads.eq_1 move),
    mirror_zero, map_sum, sub_eq_zero]
  --> ⊢ ∑ x ∈ range (line_threads w), (mirror move) (thread (backgroundCharge e s.n) ((ρ ∘ root_image move) 1) ((ρ ∘ root_image move) (if 0 < 2 then 2 else 3)) ((ρ ∘ root_image move) (if 0 < 2 then 3 else 2)) (line_start w + x)) = ∑ j ∈ range (line_threads w), value s ρ (Times (Scalar (thread_scalar (line_start w + j))) (Fork (thread_fork (line_start w + j)) (thread_turn (line_start w + j)) move))
  refine sum_congr rfl fun a _ => ?_
  --> a : ℕ;  x✝ : a ∈ range (line_threads w)
  --> ⊢ (mirror move) (thread (backgroundCharge e s.n) ((ρ ∘ root_image move) 1) … … (line_start w + a)) = value s ρ (Times (Scalar (thread_scalar (line_start w + a))) (Fork (thread_fork (line_start w + a)) (thread_turn (line_start w + a)) move))
  rw [value_times, value_scalar, smul_one_mul, value_fork, thread, map_smul]
  by_cases h : thread_turn (line_start w + a) < 2 <;> simp only [h, two_pos, ite_true, ite_false]

end Jellium.Calculus

end Calculus.ForkFacts

section Calculus.ProfileFacts

/-! # Products of kernels

The checker evaluates each kernel at the pegs, multiplies those values, and expands the products as
trigonometric polynomials. Nothing is approximated.

A *leaf* is a derivative of one named kernel, and a *diagonal* is a line that has only two different
charges. A profile is one of these, or a product of earlier profiles. It has four *grades*: two
whose difference is its spin, and then its order and its degree. A kernel's four *traits* are the
same two, and then the decay and the top for which it is `algebraic`. -/

open Finset Numerics Real

namespace Jellium.Calculus

open Crystal (heading)
open Ground

/-- The assertions about profiles. -/
structure ProfileFacts : Prop where
  fits : ∀ p < profile_count, (profile_kind p ≠ 1 ∨ leaf_fits (profile_left p) = 1) ∧
    (profile_kind p ≠ 2 ∨ diagonal_fits (profile_left p) = 1)
  grades : ∀ p < profile_count, profile_grade p 2 ≤ profile_trait p 2 ∧
    profile_grade p 2 + 2 * profile_grade p 3 = profile_trait p 3 ∧
      profile_grade p 3 < 2 * peg_count

/-- The kernel that is the leaf `x`. -/
noncomputable def leaf (x : ℕ) : Kernel :=
  jet (leaf_trait x 0) (leaf_trait x 1) (kernel (leaf_kernel x))

/-- An arm, or if it has no reach, its value at the origin. -/
noncomputable def stump (reach : ℕ) (l : ℤ) (n : ℕ) : Kernel :=
  if reach = 0 then arm_value 0 l.natAbs n • 1 else arm l n

/-- The kernel that is the diagonal `g`. It is conjugated if `t` is odd. -/
noncomputable def diagonal (g t : ℕ) : Kernel :=
  letI K := lineSum (diagonal_line g) fun l n l' k =>
    stump (diagonal_reach g 0) l n * stump (diagonal_reach g 1) l' k
  if t % 2 = 0 then K else star K

/-- The kernel that is the profile `p`. -/
noncomputable def profile (p : ℕ) : Kernel :=
  letI l := profile_left p
  if profile_kind p = 1 then leaf l
  else if profile_kind p = 2 then diagonal l (profile_right p)
  else if l < p ∧ profile_right p < p then profile l * profile (profile_right p) else 1

/-- The checker's expansion of that kernel. -/
noncomputable def storedProfile (p : ℕ) : Profile :=
  ⟨profile_grade p 0 - profile_grade p 1, profile_grade p 2, profile_grade p 3, profile_coeff p⟩

/-- The kernel `K` has these traits, and these values at the pegs. -/
def Pegged (K : Kernel) (trait : ℕ → ℕ) (x : ℕ → ℝ) : Prop :=
  K ∈ algebraic (trait 0 - trait 1) (trait 2) (trait 3) ∧ ∀ i ≤ peg_count, K (peg i) = x i

variable {g p t x : ℕ}

theorem pegged_leaf (fits : leaf_fits x = 1) : Pegged (leaf x) (leaf_trait x) (leaf_value x) := by
  obtain ⟨-, seed, modes⟩ := of_flag fits
  --> seed : kernel_seed (leaf_kernel x) = shape_seed (leaf_shape x)
  --> modes : kernel_low (leaf_kernel x) + kernel_length (leaf_kernel x) ≤ shape_modes (leaf_shape x)
  simp +decide only [Pegged, leaf, leaf_trait, leaf_value, kernel, radial, map_sum, map_smul, seed,
    ite_true, ite_false, _root_.sum_apply, Complex.ofReal_sum]
  simp only [Complex.coe_smul]
  refine ⟨Submodule.sum_smul_mem _ _ fun a ha => algebraic_mono (jet_mode_mem _ _ _ _) (by grind),
    fun i hi => sum_below_congr rfl fun a ha => ?_⟩
  --> i : ℕ;  hi : i ≤ peg_count;  a : ℕ;  ha : a < kernel_length (leaf_kernel x)
  --> ⊢ (kernel_weight (leaf_kernel x) a • (jet (shape_up (leaf_shape x)) (shape_down (leaf_shape x))) (mode (shape_seed (leaf_shape x)) (kernel_low (leaf_kernel x) + a))) (peg i) = ↑(kernel_weight (leaf_kernel x) a * shape_value (leaf_shape x) i (kernel_low (leaf_kernel x) + a))
  rw [shape_value, ite_eq_right (by omega)]
  simp [jet_mode, jet_radix_pow, monomial_peg hi, mode_jet_eq]

theorem arm_origin (l : ℤ) (n : ℕ) : arm l n 0 = arm_value 0 l.natAbs n :=
  peg_zero ▸ arm_peg (Nat.zero_le _) l n

/-- The grades of a stump, and its values at the pegs. -/
theorem stump_spec {r : ℕ} (le : r ≤ 1) (spin n : ℕ) : letI l := arm_spin spin 128
    stump r (spin - 128) n ∈ algebraic (spin - 128) (r * (2 * (2 * arm_first l + 1 - l)))
      (r * (4 * (arm_first l + n) + 2)) ∧
        ∀ i ≤ peg_count, stump r (spin - 128) n (peg i) = arm_value (r * i) l n := by
  refine ⟨?_, fun i hi => by interval_cases r <;> simp [stump, arm_spin_eq, arm_peg, *]⟩
  --> ⊢ stump r (↑spin - 128) n ∈ algebraic (↑spin - 128) (r * (2 * (2 * arm_first (arm_spin spin 128) + 1 - arm_spin spin 128))) (r * (4 * (arm_first (arm_spin spin 128) + n) + 2))
  obtain rfl | rfl : r = 1 ∨ r = 0 := by omega
  --> ⊢ stump 1 (↑spin - 128) n ∈ algebraic (↑spin - 128) (1 * …) (1 * …)
  · simp [stump, arm_spin_eq, arm_mem]
  --> ⊢ stump 0 (↑spin - 128) n ∈ algebraic (↑spin - 128) (0 * …) (0 * …)
  rcases eq_or_ne spin 128 with rfl | ne
  --> ⊢ stump 0 (↑128 - 128) n ∈ algebraic (↑128 - 128) (0 * (2 * (2 * arm_first (arm_spin 128 128) + 1 - arm_spin 128 128))) (0 * (4 * (arm_first (arm_spin 128 128) + n) + 2))
  · simpa [stump] using Submodule.smul_mem _ _ one_mem_algebraic
  --> ne : spin ≠ 128
  · have := (algebraic_symm (arm_mem _ n) 0).2 ne
    --> this : (arm (↑spin - ↑128) n) 0 = 0
    simp_all [stump, arm_origin]

/-- The numerics find the traits of a diagonal, and its values at the pegs. -/
theorem pegged_diagonal (fits : diagonal_fits g = 1) : Pegged (diagonal g t)
    (fun n => diagonal_trait g (if n < 2 then (n + t) % 2 else n)) (diagonal_value g) := by
  -- Conjugation only exchanges the first two traits.
  suffices h : Pegged (diagonal g 0) (diagonal_trait g) (diagonal_value g) by
    --> h : Pegged (diagonal g 0) (diagonal_trait g) (diagonal_value g)
    rcases t.mod_two_eq_zero_or_one with ht | ht
    --> ht : t % 2 = 0
    · simpa [Pegged, diagonal, ht, Nat.add_mod] using h
    --> ht : t % 2 = 1
    rw [show diagonal g t = star (diagonal g 0) from ite_eq_right (by omega)]
    --> ⊢ Pegged (star (diagonal g 0)) (fun n => diagonal_trait g (if n < 2 then (n + t) % 2 else n)) (diagonal_value g)
    exact ⟨by simpa [ht, Nat.add_mod] using star_mem_algebraic h.1, fun i hi => by simp [h.2 i hi]⟩
  obtain ⟨reach, holds⟩ := of_flag fits
  --> reach : ∀ v < 2, diagonal_reach g v ≤ 1
  --> holds : ∀ b < line_boxes (diagonal_line g), ∀ n < line_size (diagonal_line g) b 0, ∀ k < line_size (diagonal_line g) b 1, diagonal_holds g b n k = 1
  have first := stump_spec (reach 0 two_pos)
  --> first : ∀ (spin n : ℕ), stump (diagonal_reach g 0) (↑spin - 128) n ∈ algebraic (↑spin - 128) (diagonal_reach g 0 * (2 * (2 * arm_first (arm_spin spin 128) + 1 - arm_spin spin 128))) (diagonal_reach g 0 * (4 * (arm_first (arm_spin spin 128) + n) + 2)) ∧ ∀ i ≤ peg_count, (stump (diagonal_reach g 0) (↑spin - 128) n) (peg i) = ↑(arm_value (diagonal_reach g 0 * i) (arm_spin spin 128) n)
  have second := stump_spec (reach 1 one_lt_two)
  --> second : ∀ (spin n : ℕ), stump (diagonal_reach g 1) (↑spin - 128) n ∈ algebraic (↑spin - 128) (diagonal_reach g 1 * (2 * (2 * arm_first (arm_spin spin 128) + 1 - arm_spin spin 128))) (diagonal_reach g 1 * (4 * (arm_first (arm_spin spin 128) + n) + 2)) ∧ ∀ i ≤ peg_count, (stump (diagonal_reach g 1) (↑spin - 128) n) (peg i) = ↑(arm_value (diagonal_reach g 1 * i) (arm_spin spin 128) n)
  replace holds b hb n hn k hk := of_flag (holds b hb n hn k hk)
  dsimp only [diagonal_spin] at holds
  rw [diagonal, ite_eq_left rfl, lineSum]
  --> ⊢ Pegged (∑ b ∈ range (line_boxes (diagonal_line g)), ∑ n ∈ range (line_size (diagonal_line g) b 0), ∑ k ∈ range (line_size (diagonal_line g) b 1), line_coeff (diagonal_line g) b n k • (stump (diagonal_reach g 0) (↑(line_spin (diagonal_line g) b 0) - 128) n * stump (diagonal_reach g 1) (↑(line_spin (diagonal_line g) b 1) - 128) k)) (diagonal_trait g) (diagonal_value g)
  refine ⟨sum_mem fun b hb => sum_mem fun n hn => Submodule.sum_smul_mem _ _ fun k hk => ?_,
    fun i hi => ?_⟩
  --> b : ℕ;  hb : b ∈ range (line_boxes (diagonal_line g));  n : ℕ
  --> hn : n ∈ range (line_size (diagonal_line g) b 0);  k : ℕ
  --> hk : k ∈ range (line_size (diagonal_line g) b 1)
  --> ⊢ … * … ∈ algebraic (↑(diagonal_trait g 0) - ↑(diagonal_trait g 1)) (diagonal_trait g 2) (diagonal_trait g 3)
  · have := holds b (mem_range.1 hb) n (mem_range.1 hn) k (mem_range.1 hk)
    exact algebraic_mono (mul_mem_algebraic (first ..).1 (second ..).1) (by omega)
  --> i : ℕ;  hi : i ≤ peg_count  ⊢ … (peg i) = ↑(diagonal_value g i)
  simp only [diagonal_value, diagonal_row, _root_.sum_apply, mul_sum, Complex.ofReal_sum]
  refine sum_below_congr rfl fun b hb => sum_below_congr rfl fun n hn =>
    sum_below_congr rfl fun k hk => ?_
  --> b : ℕ;  hb : b < line_boxes (diagonal_line g);  n : ℕ;  hn : n < line_size (diagonal_line g) b 0
  --> k : ℕ;  hk : k < line_size (diagonal_line g) b 1
  --> ⊢ (line_coeff (diagonal_line g) b n k • …) (peg i) = ↑(arm_value (diagonal_reach g 0 * i) (diagonal_spin g b 0) n * (diagonal_coeff (diagonal_place g b n + k) * arm_value (diagonal_reach g 1 * i) (diagonal_spin g b 1) k))
  obtain ⟨lt, owner, -⟩ := holds b hb n hn k hk
  -- The checker recovers the box and both arms from the place of a coefficient.
  --> lt : b < 256;  owner : diagonal_owner (diagonal_place g b n + k) = 256 * g + b
  have place : diagonal_place g b n + k - diagonal_place g b 0 =
      k + n * line_size (diagonal_line g) b 1 := by
    simp only [diagonal_place, line_place]
    --> ⊢ diagonal_start g + (boxed_start (line_shape (diagonal_line g) + b) + n * line_size (diagonal_line g) b 1) + k - (diagonal_start g + (boxed_start (line_shape (diagonal_line g) + b) + 0 * line_size (diagonal_line g) b 1)) = …
    omega
  simp only [diagonal_coeff, owner, show (256 * g + b) / 256 = g ∧ (256 * g + b) % 256 = b by omega,
    place, Nat.add_mul_div_right _ _ hk.pos, Nat.div_eq_of_lt hk]
  --> ⊢ … = ↑(… * (line_coeff (diagonal_line g) b (0 + n) ((k + n * line_size (diagonal_line g) b 1) % line_size (diagonal_line g) b 1) * …))
  simp [(first ..).2 i hi, (second ..).2 i hi, Nat.mod_eq_of_lt hk, diagonal_spin, mul_left_comm]

variable {e : Fin 2 → Point 2} {s : Sample e} {ρ : Labels (s.n ^ 2)}

/-- A line whose arms end on the same electron, or on the centre, is a bond. -/
theorem value_diagonal (fits : diagonal_fits g = 1) (hρ : IsLabelling ρ) :
    value s ρ (Diagonal g t) = s.bond (ρ 1) (ρ 2) (diagonal g t) := by
  obtain ⟨reach, -⟩ := of_flag fits
  --> reach : ∀ v < 2, diagonal_reach g v ≤ 1
  obtain ⟨i, hi⟩ := hρ.exists_some 1
  --> i : Fin (s.n ^ 2);  hi : ρ 1 = some i
  obtain ⟨j, hj⟩ := hρ.exists_some 2
  --> j : Fin (s.n ^ 2);  hj : ρ 2 = some j
  obtain ⟨even, centre, first, second⟩ := pair_move_spec 1 le_rfl (1 + diagonal_reach g 0)
    (by grind) (1 + diagonal_reach g 1) (by grind)
  --> even : pair_move 1 (1 + diagonal_reach g 0) (1 + diagonal_reach g 1) % 2 = 0
  --> centre : ∀ k ≤ 1, root_image (pair_move 1 (1 + diagonal_reach g 0) (1 + diagonal_reach g 1)) k = k
  --> first : root_image (pair_move 1 (1 + diagonal_reach g 0) (1 + diagonal_reach g 1)) (1 + 1) = 1 + diagonal_reach g 0
  --> second : root_image (pair_move 1 (1 + diagonal_reach g 0) (1 + diagonal_reach g 1)) (1 + 2) = 1 + diagonal_reach g 1
  have each {r} (le : r ≤ 1) (l n) :
      s.bond (ρ 1) (ρ (1 + r)) (arm l n) = s.bond (ρ 1) (ρ 2) (stump r l n) := by
    interval_cases r <;> ext <;> simp [stump, hi, hj, arm_origin]
  simp only [Diagonal, value_fork, t.mod_lt two_pos, ite_true, Function.comp, centre 1 le_rfl,
    first, second, mirror_apply, even, fork_line_eq, each (reach 0 two_pos),
    each (reach 1 one_lt_two), Nat.mod_mod, diagonal]
  split_ifs <;> ext <;> simp [lineSum, hi, hj]

/-- A certificate may evaluate a line at the origin, if it is `1` there. -/
theorem value_origin (hρ : IsLabelling ρ) : value s ρ (Origin g t) = 0 := by
  rw [Origin, apply_ite (value s ρ), value_nought, ite_eq_right_iff]
  --> ⊢ diagonal_fits g = 1 ∧ (∀ v < 2, diagonal_reach g v = 0) ∧ diagonal_value g 0 = 1 → value s ρ (Minus (Diagonal g t) Unity) = 0
  rintro ⟨fits, reach, one⟩
  --> fits : diagonal_fits g = 1;  reach : ∀ v < 2, diagonal_reach g v = 0;  one : diagonal_value g 0 = 1
  obtain ⟨i, hi⟩ := hρ.exists_some 1
  --> i : Fin (s.n ^ 2);  hi : ρ 1 = some i
  obtain ⟨j, hj⟩ := hρ.exists_some 2
  --> j : Fin (s.n ^ 2);  hj : ρ 2 = some j
  have constant : diagonal g t = 1 := Obs.ext fun r => by
    --> r : Point 2  ⊢ (diagonal g t) r = 1 r
    refine .trans ?_ (one ▸ (pegged_diagonal (t := t) fits).2 0 (Nat.zero_le _))
    --> ⊢ (diagonal g t) r = (diagonal g t) (peg 0)
    rw [diagonal]
    split_ifs <;> simp [lineSum, stump, reach]
  simp [value_diagonal fits hρ, constant, hi, hj]

namespace ProfileFacts

variable (h : ProfileFacts) (hp : p < profile_count)
include h hp

/-- The traits of a product are sums, and its values are products. -/
theorem pegged : Pegged (profile p) (profile_trait p) (profile_value p) := by
  induction p using Nat.strong_induction_on with | _ p ih =>
  --> ih : ∀ m < p, m < profile_count → Pegged (profile m) (profile_trait m) (profile_value m)
  rw [funext (profile_trait.eq_1 p), funext (profile_value.eq_1 p), profile]
  split_ifs with kind kind lt
  --> kind : profile_kind p = 1
  --> ⊢ Pegged (leaf (profile_left p)) (fun x => leaf_trait (profile_left p) x) fun x => leaf_value (profile_left p) x
  · exact pegged_leaf ((h.fits p hp).1.neg_resolve_left kind)
  --> kind✝ : ¬profile_kind p = 1;  kind : profile_kind p = 2
  --> ⊢ Pegged (diagonal (profile_left p) (profile_right p)) (fun x => diagonal_trait (profile_left p) (if x < 2 then (x + profile_right p) % 2 else x)) fun x => diagonal_value (profile_left p) x
  · exact pegged_diagonal ((h.fits p hp).2.neg_resolve_left kind)
  --> kind✝ : ¬profile_kind p = 1;  kind : ¬profile_kind p = 2
  --> lt : profile_left p < p ∧ profile_right p < p
  --> ⊢ Pegged (profile (profile_left p) * profile (profile_right p)) (fun x => profile_trait (profile_left p) x + profile_trait (profile_right p) x) fun x => profile_value (profile_left p) x * profile_value (profile_right p) x
  · obtain ⟨first, left⟩ := ih _ lt.1 (by omega)
    --> first : profile (profile_left p) ∈ algebraic (↑(profile_trait (profile_left p) 0) - ↑(profile_trait (profile_left p) 1)) (profile_trait (profile_left p) 2) (profile_trait (profile_left p) 3)
    --> left : ∀ i ≤ peg_count, (profile (profile_left p)) (peg i) = ↑(profile_value (profile_left p) i)
    obtain ⟨second, right⟩ := ih _ lt.2 (by omega)
    --> second : profile (profile_right p) ∈ algebraic (↑(profile_trait (profile_right p) 0) - ↑(profile_trait (profile_right p) 1)) (profile_trait (profile_right p) 2) (profile_trait (profile_right p) 3)
    --> right : ∀ i ≤ peg_count, (profile (profile_right p)) (peg i) = ↑(profile_value (profile_right p) i)
    simp +contextual [Pegged, add_sub_add_comm, mul_mem_algebraic first second, left, right]
  --> kind✝ : ¬profile_kind p = 1;  kind : ¬profile_kind p = 2
  --> lt : ¬(profile_left p < p ∧ profile_right p < p)  ⊢ Pegged 1 (fun x => 0) fun x => 1
  · exact ⟨one_mem_algebraic, by simp⟩

/-- **The checker's expansions are exact.** -/
theorem profile_eq {θ : ℝ} (hθ : θ ∈ Set.Ico 0 (π / 2)) (φ : ℝ) :
    profile p (tan θ • heading φ) = (storedProfile p).value θ φ :=
  have ⟨decay, top, fine⟩ := h.grades p hp
  (storedProfile p).eq_value_of_pegs rfl
    (algebraic_mono (h.pegged hp).1 ⟨rfl, decay, top.ge, congrArg (· % 4) top.symm⟩) fine
    (h.pegged hp).2 (fun _ hj => ite_eq_left hj) hθ

/-- Between two electrons, a product of bonds is the bond of the product. A leaf may also reach to
the background. -/
theorem value_profileNode (hρ : profile_kind p ≠ 1 → IsLabelling ρ) :
    value s ρ (ProfileNode p) = s.bond (ρ 1) (ρ 2) (profile p) := by
  induction p using Nat.strong_induction_on with | _ p ih =>
  --> ih : ∀ m < p, m < profile_count → (profile_kind m ≠ 1 → IsLabelling ρ) → value s ρ (ProfileNode m) = (s.bond (ρ 1) (ρ 2)) (profile m)
  simp only [profile.eq_1 p, ProfileNode.eq_1 p]
  by_cases kind : profile_kind p = 1
  --> kind : profile_kind p = 1  ⊢ (long)
  · rw [ite_eq_left kind, ite_eq_left kind]
    --> ⊢ value s ρ (Bond (leaf_kernel (profile_left p)) (leaf_trait (profile_left p) 0) (leaf_trait (profile_left p) 1)) = (s.bond (ρ 1) (ρ 2)) (leaf (profile_left p))
    exact value_bond (of_flag ((h.fits p hp).1.neg_resolve_left kind)).1
  --> kind : ¬profile_kind p = 1  ⊢ (long)
  specialize hρ kind
  --> hρ : IsLabelling ρ  ⊢ (long)
  obtain ⟨i, hi⟩ := hρ.exists_some 1
  --> i : Fin (s.n ^ 2);  hi : ρ 1 = some i  ⊢ (long)
  obtain ⟨j, hj⟩ := hρ.exists_some 2
  --> j : Fin (s.n ^ 2);  hj : ρ 2 = some j  ⊢ (long)
  split_ifs with kind lt
  --> kind : profile_kind p = 2
  --> ⊢ value s ρ (Diagonal (profile_left p) (profile_right p)) = (s.bond (ρ 1) (ρ 2)) (diagonal (profile_left p) (profile_right p))
  · exact value_diagonal ((h.fits p hp).2.neg_resolve_left kind) hρ
  --> kind : ¬profile_kind p = 2;  lt : profile_left p < p ∧ profile_right p < p
  --> ⊢ value s ρ (Times (ProfileNode (profile_left p)) (ProfileNode (profile_right p))) = (s.bond (ρ 1) (ρ 2)) (profile (profile_left p) * profile (profile_right p))
  · simp [ih _ lt.1 (by omega), ih _ lt.2 (by omega), hρ, hi, hj]
  --> kind : ¬profile_kind p = 2;  lt : ¬(profile_left p < p ∧ profile_right p < p)
  --> ⊢ value s ρ Unity = (s.bond (ρ 1) (ρ 2)) 1
  · simp [hi, hj]

omit hp in
/-- A certificate may exchange the two ends of a profile, with the right sign. -/
theorem value_reversal (hρ : IsLabelling ρ) : value s ρ (Reversal p) = 0 := by
  rw [Reversal, apply_ite (value s ρ), value_nought, ite_eq_right_iff]
  --> ⊢ p < profile_count → value s ρ (Minus (ProfileNode p) (Signed (profile_trait p 0 + profile_trait p 1) (Between (ProfileNode p) 2 1))) = 0
  intro hp
  --> hp : p < profile_count
  rw [value_minus, value_signed, h.value_profileNode hp fun _ => hρ, ← Complex.coe_smul, Between,
    value_image hρ, bond_swap _ _ _ fun r => (algebraic_symm (h.pegged hp).1 r).1,
    h.value_profileNode hp fun _ => hρ.comp (isShuffle_root_image (by decide +kernel))]
  --> ⊢ (-1) ^ … • (bond (backgroundCharge e s.n) (ρ 2) (ρ 1)) (profile p) - ↑((-1) ^ (profile_trait p 0 + profile_trait p 1)) • (mirror (pair_move 0 2 1)) ((s.bond ((ρ ∘ root_image (pair_move 0 2 1)) 1) ((ρ ∘ root_image (pair_move 0 2 1)) 2)) (profile p)) = 0
  simp [mirror_apply, pair_move_spec 0 zero_le_one 2 (by simp) 1 (by simp)]

end ProfileFacts

end Jellium.Calculus

end Calculus.ProfileFacts

section Calculus.SheetFacts

/-! # Positive matrices of one variable

A *sheet* is a real matrix whose entries are sums of cosines or of exponentials. Its domain is cut
into pieces. On each, it is close to its Taylor polynomial, which lies in the convex hull of its
control points. The checker finds that these are positive, with enough to spare for the error.

There are three *domains*: all distances `r = tan x`, the small wave numbers `k = exp (-2 x)`, and
the large ones `k = exp (2 x)`. In each of its domains, a matrix of kernels has two sheets, for the
real and the imaginary parts of its variables. A *strip* stores the terms of one entry, and a *span*
is an interval on which all the terms have been expanded. -/

open Finset Numerics Real

namespace Jellium.Calculus

attribute [local congr] sum_below_congr

/-- The assertions about sheets. -/
structure SheetFacts : Prop where
  /-- Each matrix has all the sheets that its kind needs. -/
  listed : ∀ m < matrix_count, ∀ d < 3, ∀ v < 2, matrix_kind m ≠ min d 1 + 1 ∨
    (∑ k ∈ range sheet_count,
      if sheet_matrix k = m ∧ sheet_domain k = d ∧ sheet_parity k = v then 1 else 0) ≠ 0
  /-- The strips have room for all the terms. -/
  strips : ∀ k < sheet_count, ∀ a < sheet_size k, 0 < sheet_scale k a ∧ ∀ b < sheet_size k,
    strip_sheet (strip_index k a b) = k ∧ ∀ t < 2, letI e := entry_index (sheet_matrix k) a b t
      ∀ i < entry_length e, strip_holds (strip_index k a b) (sheet_domain k)
        (sheet_order k a + sheet_order k b) (entry_profile e i) = 1
  /-- The pieces leave no gap. -/
  pieces : ∀ k < sheet_count, ∀ p < sheet_last k + 1, piece_fits k p = 1
  /-- The control points stay positive when the errors are taken from their diagonals. They are
  checked in parallel lanes. -/
  positive : ∀ lane < 64, ∀ k < sheet_count, ∀ p < sheet_last k + 1,
    ∀ j < span_points (sheet_span k p), (p + j) % 64 ≠ lane ∨ psd (sheet_size k) fun a b =>
      strip_control (strip_index k a b) (sheet_span k p) j - if a = b then piece_loss k p a else 0

/-- The entry `e`, with a real number `F p` in place of each profile `p`. -/
noncomputable def entryWith (F : ℕ → ℝ) (e : ℕ) : ℝ :=
  ∑ i ∈ range (entry_length e), entry_weight e i * F (entry_profile e i)

/-- The same for the sheet of the matrix `m` with the domain `d` and the parity `v`. -/
noncomputable def sheetValue (F : ℕ → ℝ) (m d v a b : ℕ) : ℝ :=
  entryWith F (entry_index m a b 0) + sheet_sign m d v b * entryWith F (entry_index m a b 1)

/-- The terms of which a sheet is a sum, at the point `x` of the domain `d`. -/
noncomputable def sheetBasis (d : ℕ) (x : ℝ) (n : ℕ) : ℝ :=
  if d = 0 then harmonic x n else exp (-(n * x))

/-- The series of the profile `p`, if the terms have the values `f`. -/
noncomputable def seriesValue (f : ℕ → ℝ) (d order p : ℕ) : ℝ :=
  ∑ i ∈ range (series_length d p), series_coeff d p i * f (series_term d order p i)

/-- The sheet `k` as the checker scales and stores it. -/
noncomputable def storedSheet (k : ℕ) (f : ℕ → ℝ) (a b : ℕ) : ℝ :=
  letI c := strip_index k a b
  ∑ i ∈ range (strip_length c), strip_coeff c i * f (strip_term c i)

variable {c d k m p s v order : ℕ} {q x : ℝ} {f F : ℕ → ℝ}

/-- A strip misses no term of a series, and counts none twice. -/
theorem seriesValue_eq (holds : strip_holds c d order p = 1) : seriesValue f d order p =
    ∑ k ∈ range (strip_length c), series_at d order p (strip_term c k) * f (strip_term c k) := by
  obtain ⟨-, pos, holds⟩ := of_flag holds
  --> pos : 0 < strip_step c
  --> holds : ∀ i < series_length d p, strip_place c ((fun i => series_term d order p i) i) < strip_length c ∧ strip_term c (strip_place c ((fun i => series_term d order p i) i)) = (fun i => series_term d order p i) i ∧ series_place d order p ((fun i => series_term d order p i) i) = i
  have place (k) : strip_place c (strip_term c k) = k := by simp [strip_place, strip_term, pos]
  simp only [series_at, seriesValue, ite_zero_mul, ← sum_filter]
  --> ⊢ ∑ i ∈ range (series_length d p), series_coeff d p i * f (series_term d order p i) = ∑ a ∈ range (strip_length c) with series_place d order p (strip_term c a) < series_length d p ∧ series_term d order p (series_place d order p (strip_term c a)) = strip_term c a, series_coeff d p (series_place d order p (strip_term c a)) * f (strip_term c a)
  apply sum_nbij' (strip_place c <| series_term d order p ·)
    (series_place d order p <| strip_term c ·) <;> simp +contextual [holds, place]

/-- The functions `f` are as close as the checker thinks to their polynomials on the span `s`. -/
def IsInSpan (s : ℕ) (f : ℕ → ℝ) : Prop := ∃ τ : ℝ, |τ| ≤ 1 ∧
  ∀ n, |f n - ∑ k ∈ range (span_degree s + 1), span_taylor s k n * τ ^ k| ≤ span_error s n

/-- Taylor's theorem, on a span of any kind. -/
theorem isInSpan (pos : 0 < span_radius s) (kind : d = 0 ↔ span_kind s = 0)
    (low : span_centre s - span_radius s ≤ x)
    (high : span_kind s < 2 → x < span_centre s + span_radius s) : IsInSpan s (sheetBasis d x) := by
  simp only [IsInSpan, span_taylor, span_error, sheetBasis, kind]
  by_cases finite : span_kind s < 2
  --> finite : span_kind s < 2  ⊢ (long)
  · obtain ⟨τ, rfl⟩ : ∃ τ, x = span_centre s + span_radius s * τ :=
      ⟨(x - span_centre s) / span_radius s, by field⟩
    have small : |τ| ≤ 1 := abs_le.2 ⟨by nlinarith, by nlinarith [high finite]⟩
    refine ⟨τ, small, fun n => ?_⟩
    --> n : ℕ  ⊢ (long)
    interval_cases span_kind s <;> simp only [one_ne_zero, ite_true, ite_false]
    --> kind : d = 0 ↔ 0 = 0;  finite : 0 < 2
    --> high : 0 < 2 → span_centre s + span_radius s * τ < span_centre s + span_radius s
    --> ⊢ |harmonic (span_centre s + span_radius s * τ) n - ∑ i ∈ range (span_degree s + 1), (↑(n / 2) * span_radius s) ^ i / ↑i.factorial * cos (↑(n / 2) * span_centre s + (↑i - ↑(n % 2)) * (π / 2)) * τ ^ i| ≤ span_rest (span_degree s) (↑(n / 2) * span_radius s)
    · refine le_of_eq_of_le ?_ (abs_cos_sub_taylor_le (d := span_degree s)
        ((n / 2 : ℕ) * span_centre s - (n % 2 : ℕ) * (π / 2)) (by positivity) small)
      --> ⊢ … = |cos (↑(n / 2) * span_centre s - ↑(n % 2) * (π / 2) + ↑(n / 2) * span_radius s * τ) - ∑ k ∈ range (span_degree s + 1), (↑(n / 2) * span_radius s) ^ k / ↑k.factorial * cos (↑(n / 2) * span_centre s - ↑(n % 2) * (π / 2) + ↑k * (π / 2)) * τ ^ k|
      simp only [harmonic]
      --> ⊢ |cos (↑(n / 2) * (span_centre s + span_radius s * τ) - ↑(n % 2) * (π / 2)) - …| = …
      ring_nf
    --> kind : d = 0 ↔ 1 = 0;  finite : 1 < 2
    --> high : 1 < 2 → span_centre s + span_radius s * τ < span_centre s + span_radius s
    --> ⊢ |rexp (-(↑n * (span_centre s + span_radius s * τ))) - ∑ i ∈ range (span_degree s + 1), (-(↑n * span_radius s)) ^ i / ↑i.factorial * rexp (-(↑n * span_centre s)) * τ ^ i| ≤ span_rest (span_degree s) (↑n * span_radius s) * rexp (-(↑n * span_centre s))
    · refine le_of_eq_of_le ?_ (abs_exp_sub_taylor_le (d := span_degree s) _ (by positivity) small)
      --> ⊢ … = |rexp (-(↑n * span_centre s) - ↑n * span_radius s * τ) - ∑ k ∈ range (span_degree s + 1), (-(↑n * span_radius s)) ^ k / ↑k.factorial * rexp (-(↑n * span_centre s)) * τ ^ k|
      rw [mul_add, neg_add', mul_assoc]
  -- On an unbounded span, we keep the constant term and count all the others as errors.
  --> finite : ¬span_kind s < 2  ⊢ (long)
  refine ⟨0, by norm_num, fun n => ?_⟩
  --> n : ℕ  ⊢ (long)
  simp only [show span_kind s ≠ 0 by omega, show span_kind s ≠ 1 by omega, ite_false]
  --> ⊢ |rexp (-(↑n * x)) - ∑ i ∈ range (span_degree s + 1), ↑(if n = 0 ∧ i = 0 then 1 else 0) * 0 ^ i| ≤ if n = 0 then 0 else rexp (-(↑n * (span_centre s - span_radius s)))
  split_ifs with zero
  --> zero : n = 0
  --> ⊢ |rexp (-(↑n * x)) - ∑ i ∈ range (span_degree s + 1), ↑(if n = 0 ∧ i = 0 then 1 else 0) * 0 ^ i| ≤ 0
  · simp [zero]
  --> zero : ¬n = 0
  --> ⊢ |rexp (-(↑n * x)) - ∑ i ∈ range (span_degree s + 1), ↑(if n = 0 ∧ i = 0 then 1 else 0) * 0 ^ i| ≤ rexp (-(↑n * (span_centre s - span_radius s)))
  · simpa [zero] using mul_le_mul_of_nonneg_left low n.cast_nonneg

namespace SheetFacts

variable (h : SheetFacts)
include h

/-- The pieces cover the domain. -/
theorem exists_piece (hk : k < sheet_count) (low : domain_start (sheet_domain k) ≤ x)
    (high : sheet_domain k = 0 → x < π / 2) :
    ∃ p < sheet_last k + 1, IsInSpan (sheet_span k p) (sheetBasis (sheet_domain k) x) := by
  obtain ⟨p, mem, last⟩ := exists_max_image {p ∈ range (sheet_last k + 1) | piece_start k p ≤ x} id
    ⟨0, mem_filter.2 ⟨by simp, low⟩⟩
  --> p : ℕ;  mem : p ∈ {p ∈ range (sheet_last k + 1) | piece_start k p ≤ x}
  --> last : ∀ x' ∈ {p ∈ range (sheet_last k + 1) | piece_start k p ≤ x}, id x' ≤ id p
  simp only [mem_filter, mem_range] at mem last
  --> mem : p < sheet_last k + 1 ∧ piece_start k p ≤ x
  --> last : ∀ (x' : ℕ), x' < sheet_last k + 1 ∧ piece_start k x' ≤ x → id x' ≤ id p
  obtain ⟨-, pos, kind, left, right⟩ := of_flag (h.pieces k hk p mem.1)
  --> pos : 0 < span_radius (sheet_span k p)
  --> kind : min (span_kind (sheet_span k p)) 1 = min (sheet_domain k) 1
  --> left : span_centre (sheet_span k p) - span_radius (sheet_span k p) ≤ piece_start k p
  --> right : p < sheet_last k ∨ span_kind (sheet_span k p) = 2 ∨ sheet_domain k = 0 ∧ π / 2 ≤ piece_start k (p + 1)
  refine ⟨p, mem.1, isInSpan pos (by omega) (left.trans mem.2) fun finite => ?_⟩
  --> finite : span_kind (sheet_span k p) < 2
  --> ⊢ x < span_centre (sheet_span k p) + span_radius (sheet_span k p)
  obtain lt | two | ⟨zero, le⟩ := right
  --> lt : p < sheet_last k
  · exact not_le.1 fun le => p.not_succ_le_self (last (p + 1) ⟨by omega, le⟩)
  --> two : span_kind (sheet_span k p) = 2
  · omega
  --> zero : sheet_domain k = 0;  le : π / 2 ≤ piece_start k (p + 1)
  · exact (high zero).trans_le le

/-- A sheet is positive on each piece, since the positive matrices form a convex set. -/
theorem psd_storedSheet (hk : k < sheet_count) (hp : p < sheet_last k + 1)
    (near : IsInSpan (sheet_span k p) f) : psd (sheet_size k) (storedSheet k f) := by
  obtain ⟨τ, hτ, near⟩ := near
  --> τ : ℝ;  hτ : |τ| ≤ 1
  --> near : ∀ (n : ℕ), |f n - ∑ k_1 ∈ range (span_degree (sheet_span k p) + 1), span_taylor (sheet_span k p) k_1 n * τ ^ k_1| ≤ span_error (sheet_span k p) n
  have convex (E : ℕ → ℕ → ℝ) (n) :
      Convex ℝ {f | psd n fun a b => storedSheet k f a b - E a b} := by
    refine fun f hf g hg u v hu hv one x =>
      (add_nonneg (mul_nonneg hu (hf x)) (mul_nonneg hv (hg x))).trans_eq ?_
    --> near : ∀ (n : ℕ), |f✝ n - …| ≤ span_error (sheet_span k p) n
    --> hf : f ∈ {f | psd n fun a b => storedSheet k f a b - E a b};  g : ℕ → ℝ
    --> hg : g ∈ {f | psd n fun a b => storedSheet k f a b - E a b};  u v : ℝ;  hu : 0 ≤ u;  hv : 0 ≤ v
    --> one : u + v = 1;  x : ℕ → ℝ
    --> ⊢ u * ∑ i ∈ range n, ∑ j ∈ range n, x i * (fun a b => storedSheet k f a b - E a b) i j * x j + v * ∑ i ∈ range n, ∑ j ∈ range n, x i * (fun a b => storedSheet k g a b - E a b) i j * x j = ∑ i ∈ range n, ∑ j ∈ range n, x i * (fun a b => storedSheet k (u • f + v • g) a b - E a b) i j * x j
    simp only [mul_sum (range n), ← sum_add_distrib]
    --> ⊢ ∑ i ∈ range n, ∑ x_1 ∈ range n, (u * (x i * (storedSheet k f i x_1 - E i x_1) * x x_1) + v * (x i * (storedSheet k g i x_1 - E i x_1) * x x_1)) = ∑ i ∈ range n, ∑ i_1 ∈ range n, x i * (storedSheet k (u • f + v • g) i i_1 - E i i_1) * x i_1
    congr! 2
    --> a✝¹ : i✝¹ < n;  a✝ : i✝ < n
    --> ⊢ u * (x i✝¹ * (storedSheet k f i✝¹ i✝ - E i✝¹ i✝) * x i✝) + v * (x i✝¹ * (storedSheet k g i✝¹ i✝ - E i✝¹ i✝) * x i✝) = x i✝¹ * (storedSheet k (u • f + v • g) i✝¹ i✝ - E i✝¹ i✝) * x i✝
    simp only [storedSheet, Pi.add_apply, Pi.smul_apply, mul_add, mul_smul_comm, sum_add_distrib,
      ← smul_sum]
    simp only [eq_sub_of_add_eq one, smul_eq_mul]
    ring
  have positive (j hj) := (h.positive _ (by omega) k hk p hp j hj).neg_resolve_left rfl
  --> positive : ∀ j < span_points (sheet_span k p), psd (sheet_size k) fun a b => strip_control (strip_index k a b) (sheet_span k p) j - if a = b then piece_loss k p a else 0
  refine psd_of_near (E := fun a b => strip_error (strip_index k a b) (sheet_span k p))
    (fun a b => ?_) (sum_pow_mem (c := span_taylor (sheet_span k p)) (convex ..)
      (of_flag (h.pieces k hk p hp)).1 hτ
      fun j hj => psd_of_scaled (positive j hj) 1 fun a ha b _ => ?_)
  --> a b : ℕ
  --> ⊢ |storedSheet k f a b - storedSheet k (fun e => ∑ k_1 ∈ range (span_degree (sheet_span k p) + 1), span_taylor (sheet_span k p) k_1 e * τ ^ k_1) a b| ≤ strip_error (strip_index k a b) (sheet_span k p)
  · rw [storedSheet, storedSheet, ← sum_sub_distrib]
    --> ⊢ |∑ x ∈ range (strip_length (strip_index k a b)), (strip_coeff (strip_index k a b) x * f (strip_term (strip_index k a b) x) - strip_coeff (strip_index k a b) x * ∑ k_1 ∈ …, span_taylor (sheet_span k p) k_1 (strip_term (strip_index k a b) x) * τ ^ k_1)| ≤ …
    refine (abs_sum_le_sum_abs ..).trans (sum_le_sum fun i _ => ?_)
    --> i : ℕ;  x✝ : i ∈ range (strip_length (strip_index k a b))
    --> ⊢ |strip_coeff (strip_index k a b) i * f (strip_term (strip_index k a b) i) - strip_coeff (strip_index k a b) i * ∑ k_1 ∈ …, span_taylor (sheet_span k p) k_1 (strip_term (strip_index k a b) i) * τ ^ k_1| ≤ |strip_coeff (strip_index k a b) i| * span_error (sheet_span k p) (strip_term (strip_index k a b) i)
    grw [← mul_sub, abs_mul, near]
  --> j : ℕ;  hj : j < span_points (sheet_span k p);  a : ℕ;  ha : a < sheet_size k;  b : ℕ
  --> x✝ : b < sheet_size k  ⊢ (long)
  · simp only [piece_loss, Nat.le_of_lt_succ hp, ha, and_self, ite_true, Pi.one_apply, one_mul]
    rfl

/-- **The sheets are positive**, if each profile is its series times a power of some `q`. -/
theorem psd_sheetValue (hm : m < matrix_count) (hd : d < 3) (hv : v < 2)
    (kind : matrix_kind m = min d 1 + 1) (low : domain_start d ≤ x) (high : d = 0 → x < π / 2)
    (eq : ∀ order p, series_fits d order p = 1 →
      F p = q ^ order * seriesValue (sheetBasis d x) d order p) :
    psd (matrix_size m) (sheetValue F m d v) := by
  obtain ⟨k, hk, found⟩ :=
    exists_ne_zero_of_sum_ne_zero ((h.listed m hm d hd v hv).neg_resolve_left kind)
  --> k : ℕ;  hk : k ∈ range sheet_count
  --> found : (if sheet_matrix k = m ∧ sheet_domain k = d ∧ sheet_parity k = v then 1 else 0) ≠ 0
  obtain ⟨rfl, rfl, rfl⟩ := (ite_ne_right_iff.1 found).1
  --> hm : sheet_matrix k < matrix_count;  hd : sheet_domain k < 3;  low : domain_start (sheet_domain k) ≤ x
  --> high : sheet_domain k = 0 → x < π / 2
  --> eq : ∀ (order p : ℕ), series_fits (sheet_domain k) order p = 1 → F p = q ^ order * seriesValue (sheetBasis (sheet_domain k) x) (sheet_domain k) order p
  --> kind : matrix_kind (sheet_matrix k) = min (sheet_domain k) 1 + 1;  hv : sheet_parity k < 2
  --> found : (if sheet_matrix k = sheet_matrix k ∧ sheet_domain k = sheet_domain k ∧ sheet_parity k = sheet_parity k then 1 else 0) ≠ 0
  --> ⊢ psd (matrix_size (sheet_matrix k)) (sheetValue F (sheet_matrix k) (sheet_domain k) (sheet_parity k))
  rw [mem_range] at hk
  --> hk : k < sheet_count
  obtain ⟨p, hp, near⟩ := h.exists_piece hk low high
  --> p : ℕ;  hp : p < sheet_last k + 1;  near : IsInSpan (sheet_span k p) (sheetBasis (sheet_domain k) x)
  choose pos owner holds using h.strips k hk
  --> pos : ∀ a < sheet_size k, 0 < sheet_scale k a
  --> owner : ∀ a < sheet_size k, ∀ b < sheet_size k, strip_sheet (strip_index k a b) = k
  --> holds : ∀ a < sheet_size k, ∀ b < sheet_size k, ∀ t < 2, ∀ i < entry_length (entry_index (sheet_matrix k) a b t), strip_holds (strip_index k a b) (sheet_domain k) (sheet_order k a + sheet_order k b) (entry_profile (entry_index (sheet_matrix k) a b t) i) = 1
  refine psd_of_scaled (h.psd_storedSheet hk hp near)
    (fun a => q ^ sheet_order k a / sheet_scale k a) fun a ha b hb => ?_
  --> a : ℕ;  ha : a < matrix_size (sheet_matrix k);  b : ℕ;  hb : b < matrix_size (sheet_matrix k)
  --> ⊢ sheetValue F (sheet_matrix k) (sheet_domain k) (sheet_parity k) a b = q ^ sheet_order k a / sheet_scale k a * (q ^ sheet_order k b / sheet_scale k b) * storedSheet k (sheetBasis (sheet_domain k) x) a b
  have each (t ht i hi) := have holds := holds a ha b hb t ht i hi
    (eq _ _ (of_flag holds).1).trans (congrArg _ (seriesValue_eq holds))
  have place : letI e := strip_index k a b - sheet_strip k
      e / sheet_size k = a ∧ e % sheet_size k = b :=
    (Nat.div_mod_unique hb.pos).2 ⟨by unfold strip_index sheet_size; omega, hb⟩
  simp +contextual only [sheetValue, entryWith, each 0 two_pos, each 1 one_lt_two, storedSheet,
    strip_coeff, owner a ha b hb, place, ite_true]
  simp only [sheet_coeff, mul_add, add_mul, mul_sum, sum_mul, sum_add_distrib, pow_add,
    sum_comm (s := range (strip_length _))]
  congr! 3 <;> field [(pos a ha).ne', (pos b hb).ne']

end SheetFacts

end Jellium.Calculus

end Calculus.SheetFacts

section Calculus.MatrixFacts

/-! # Positive matrices of kernels

By symmetry under rotations, a matrix of kernels is positive at every point if two real matrices are
at every distance, and likewise for its Fourier transform. With suitable variables and scales, these
real matrices are the sheets.

A matrix of kind 0 is constant, like the paper's `Q₁` for one electron. One of kind 1 must be
positive at every distance, like `Q₂` for a pair. We call those two *local*. One of kind 2 is a
*wave*, and must have a positive Fourier transform. -/

open Finset Numerics Real

namespace Jellium.Calculus

open Ground

/-- The assertions about matrices, and those on which they rest. -/
structure MatrixFacts : Prop where
  profiles : ProfileFacts
  sheets : SheetFacts
  entries : ∀ m < matrix_count, 2 < matrix_kind m ∨ ∀ a < matrix_size m, ∀ b < matrix_size m,
    ∀ t < 2, ∀ i < entry_length (entry_index m a b t),
      entry_fits m a b t (entry_profile (entry_index m a b t) i) = 1
  constant : ∀ m < matrix_count, matrix_kind m ≠ 0 ∨ psd (matrix_size m) (matrix_constant m)

/-- An entry of the matrix `m`, as a kernel. -/
noncomputable def entry (m a b t : ℕ) : Kernel :=
  letI e := entry_index m a b t
  ∑ i ∈ range (entry_length e), (entry_weight e i : ℂ) • profile (entry_profile e i)

/-- The polynomial in the Fourier transform of a leaf. -/
noncomputable def leafTransform (k : ℝ) (p : ℕ) : ℝ :=
  letI name := leaf_kernel (profile_left p)
  ∑ i ∈ range (kernel_length name),
    kernel_weight name i * ((-1) ^ profile_grade p 1 * k ^ profile_power p i)

variable {e : Fin 2 → Point 2} {s : Sample e} {ρ : Labels (s.n ^ 2)} {m a b t i d v : ℕ}

/-- In both domains of wave numbers, that polynomial is the checker's series of exponentials. -/
theorem leafTransform_eq (y : ℝ) (wave : d ≠ 0) (order p : ℕ) (fits : series_fits d order p = 1) :
    leafTransform (exp (2 * y)) p =
      exp y ^ order * seriesValue (sheetBasis d (if d = 1 then -y else y)) d order p := by
  simp only [series_fits, one_ne_zero.ite_eq_left_iff, seriesValue, series_length, series_coeff,
    series_term, sheetBasis, ite_eq_right wave, mul_sum] at fits ⊢
  --> fits : ∀ i < kernel_length (leaf_kernel (profile_left p)), if d = 1 then order ≤ 2 * profile_power p i else 2 * profile_power p i ≤ order
  --> ⊢ leafTransform (rexp (2 * y)) p = ∑ i ∈ range (kernel_length (leaf_kernel (profile_left p))), rexp y ^ order * (kernel_weight (leaf_kernel (profile_left p)) i * (-1) ^ profile_grade p 1 * rexp (-(↑(if d = 1 then 2 * profile_power p i - order else order - 2 * profile_power p i) * if d = 1 then -y else y)))
  refine sum_below_congr rfl fun i hi => ?_
  --> i : ℕ;  hi : i < kernel_length (leaf_kernel (profile_left p))
  --> ⊢ … * ((-1) ^ profile_grade p 1 * rexp (2 * y) ^ profile_power p i) = rexp y ^ order * (kernel_weight (leaf_kernel (profile_left p)) i * (-1) ^ profile_grade p 1 * …)
  specialize fits i hi
  --> fits : if d = 1 then order ≤ 2 * profile_power p i else 2 * profile_power p i ≤ order
  rw [mul_left_comm (exp _ ^ order)]
  --> ⊢ … = … * (rexp y ^ order * …)
  split_ifs at fits ⊢ <;> push_cast [← exp_nat_mul, ← exp_add, fits] <;> ring_nf

namespace MatrixFacts

variable (h : MatrixFacts) (hm : m < matrix_count)
include h hm

section

variable (ha : a < matrix_size m) (hb : b < matrix_size m) (ht : t < 2)
include ha hb ht

/-- What the checker knows of each term of an entry. -/
theorem summand (kind : matrix_kind m ≤ 2) (hi : i < entry_length (entry_index m a b t)) :
    letI p := entry_profile (entry_index m a b t) i
    p < profile_count ∧ (matrix_kind m = 0 → p = 0 ∧ profile_kind 0 = 0 ∧ t = 0) ∧
    (matrix_kind m ≠ 0 → entrySpin (matrix_spin m) a b t = profile_grade p 0 - profile_grade p 1) ∧
    (matrix_kind m = 2 → profile_kind p = 1 ∧ kernel_seed (leaf_kernel (profile_left p)) = 2) := by
  have fits := of_flag
    ((h.entries m hm).resolve_left kind.not_gt a ha b hb t ht i hi)
  rw [entrySpin]
  --> ⊢ … ∧ … ∧ (matrix_kind m ≠ 0 → (-1) ^ t * ↑(matrix_spin m b) - ↑(matrix_spin m a) = …) ∧ …
  split_ifs at fits <;> interval_cases t <;> omega

theorem value_entry (kind : matrix_kind m ≤ 2) (hρ : matrix_kind m ≠ 2 → IsLabelling ρ) :
    value s ρ (Entry m a b t) = s.bond (ρ 1) (ρ 2) (entry m a b t) := by
  rw [Entry, value_tree Summands.eq_1, entry, map_sum]
  --> ⊢ ∑ j ∈ range (entry_length (entry_index m a b t)), value s ρ (Times (Scalar (summand_scalar (entry_start (entry_index m a b t) + j))) (ProfileNode (summand_profile (entry_start (entry_index m a b t) + j)))) = ∑ x ∈ range (entry_length (entry_index m a b t)), (s.bond (ρ 1) (ρ 2)) (↑(entry_weight (entry_index m a b t) x) • profile (entry_profile (entry_index m a b t) x))
  refine sum_below_congr rfl fun i hi => ?_
  --> i : ℕ;  hi : i < entry_length (entry_index m a b t)
  --> ⊢ value s ρ (Times (Scalar (summand_scalar (entry_start (entry_index m a b t) + i))) (ProfileNode (summand_profile (entry_start (entry_index m a b t) + i)))) = (s.bond (ρ 1) (ρ 2)) (↑(entry_weight (entry_index m a b t) i) • profile (entry_profile (entry_index m a b t) i))
  obtain ⟨lt, -, -, leaf⟩ := h.summand hm ha hb ht kind hi
  --> lt : entry_profile (entry_index m a b t) i < profile_count
  --> leaf : matrix_kind m = 2 → profile_kind (entry_profile (entry_index m a b t) i) = 1 ∧ kernel_seed (leaf_kernel (profile_left (entry_profile (entry_index m a b t) i))) = 2
  rw [value_times, value_scalar, smul_one_mul, map_smul, Complex.coe_smul]
  --> ⊢ scalar_value … • value s ρ … = entry_weight (entry_index m a b t) i • (s.bond (ρ 1) (ρ 2)) (profile …)
  exact congrArg _ (h.profiles.value_profileNode lt fun ne => hρ (ne <| leaf · |>.1))

theorem value_constant (kind : matrix_kind m = 0) :
    value s ρ (Entry m a b t) = (if t = 0 then matrix_constant m a b else 0) • 1 := by
  have fits (i hi) := (h.summand (i := i) hm ha hb ht (by omega) hi).2.1 kind
  --> fits : ∀ i < entry_length (entry_index m a b t), entry_profile (entry_index m a b t) i = 0 ∧ profile_kind 0 = 0 ∧ t = 0
  simp only [Entry, value_tree Summands.eq_1, ← entry_profile.eq_1, matrix_constant]
  --> ⊢ ∑ x ∈ range (entry_length (entry_index m a b t)), value s ρ (Times (Scalar (summand_scalar (entry_start (entry_index m a b t) + x))) (ProfileNode (entry_profile (entry_index m a b t) x))) = (if t = 0 then ∑ i ∈ range (entry_length (entry_index m a b 0)), entry_weight (entry_index m a b 0) i else 0) • 1
  rcases t with _ | t
  --> ht : 0 < 2
  --> fits : ∀ i < entry_length (entry_index m a b 0), entry_profile (entry_index m a b 0) i = 0 ∧ profile_kind 0 = 0 ∧ 0 = 0
  --> ⊢ ∑ x ∈ …, value s ρ (Times (Scalar (summand_scalar (entry_start (entry_index m a b 0) + x))) (ProfileNode (entry_profile (entry_index m a b 0) x))) = (if 0 = 0 then ∑ i ∈ range (entry_length (entry_index m a b 0)), … else 0) • 1
  · rw [ite_eq_left rfl, sum_smul]
    --> ⊢ … = ∑ i ∈ …, … • 1
    exact sum_below_congr rfl fun i hi => by simp [fits i hi, ProfileNode.eq_1 0, entry_weight]
  --> ht : t + 1 < 2
  --> fits : ∀ i < entry_length (entry_index m a b (t + 1)), entry_profile (entry_index m a b (t + 1)) i = 0 ∧ profile_kind 0 = 0 ∧ t + 1 = 0
  --> ⊢ ∑ x ∈ range (entry_length (entry_index m a b (t + 1))), value s ρ (Times (Scalar (summand_scalar (entry_start (entry_index m a b (t + 1)) + x))) (ProfileNode (entry_profile (entry_index m a b (t + 1)) x))) = (if t + 1 = 0 then … else 0) • 1
  · simp [Nat.eq_zero_of_not_pos fun pos => t.succ_ne_zero (fits 0 pos).2.2]

end

/-- A matrix of kind 1 is positive at every point. -/
theorem form_entry_nonneg (kind : matrix_kind m = 1) (r : Point 2) (u : ℕ → ℂ) :
    0 ≤ form (matrix_size m) (entry m · · · r) u u := by
  obtain ⟨θ, hθ, φ, rfl⟩ := exists_tan_heading r
  --> θ : ℝ;  hθ : θ ∈ Set.Ico 0 (π / 2);  φ : ℝ
  --> ⊢ 0 ≤ form (matrix_size m) (fun x1 x2 x3 => (entry m x1 x2 x3) (tan θ • Crystal.heading φ)) u u
  let F (p) := √(cos θ) ^ profile_grade p 2 * (storedProfile p).radial θ
  refine form_nonneg (φ := φ) (A := fun a b t => entryWith F (entry_index m a b t)) (matrix_spin m)
    (fun v hv => (h.sheets.psd_sheetValue (F := F) (q := √(cos θ)) hm three_pos hv kind hθ.1
      (fun _ => hθ.2) fun order p fits => ?_ :)) fun a ha b hb t ht => ?_
  --> v : ℕ;  hv : v < 2;  order p : ℕ;  fits : series_fits 0 order p = 1
  --> ⊢ F p = √(cos θ) ^ order * seriesValue (sheetBasis 0 θ) 0 order p
  · obtain rfl : profile_grade p 2 = order := of_flag fits
    --> ⊢ F p = √(cos θ) ^ profile_grade p 2 * seriesValue (sheetBasis 0 θ) 0 (profile_grade p 2) p
    simp only [seriesValue, series_length, series_coeff, series_term, sheetBasis, ite_true]
    --> ⊢ F p = √(cos θ) ^ profile_grade p 2 * ∑ x ∈ range (profile_grade p 3 / 2 + 1), profile_folded p x * harmonic θ (2 * (profile_grade p 3 - 2 * x) + profile_turns p % 2)
    exact congrArg _ ((storedProfile p).radial_eq_sum (profile_grade p 1)
      (by simp only [storedProfile, profile_turns]; /-> ⊢ ↑(profile_grade p 0) - ↑(profile_grade p 1) = ↑(profile_grade p 0 + 3 * profile_grade p 1) - 4 * ↑(profile_grade p 1) -/ omega))
  --> a : ℕ;  ha : a < matrix_size m;  b : ℕ;  hb : b < matrix_size m;  t : ℕ;  ht : t < 2
  --> ⊢ (entry m a b t) (tan θ • Crystal.heading φ) = cis (↑(entrySpin (matrix_spin m) a b t) * φ) * ↑(entryWith F (entry_index m a b t))
  rw [entry, _root_.sum_apply, entryWith, Complex.ofReal_sum, mul_sum]
  --> ⊢ ∑ i ∈ range (entry_length (entry_index m a b t)), (↑(entry_weight (entry_index m a b t) i) • profile (entry_profile (entry_index m a b t) i)) (tan θ • Crystal.heading φ) = ∑ i ∈ range (entry_length (entry_index m a b t)), … * ↑(entry_weight (entry_index m a b t) i * F (entry_profile (entry_index m a b t) i))
  refine sum_below_congr rfl fun i hi => ?_
  --> i : ℕ;  hi : i < entry_length (entry_index m a b t)
  --> ⊢ (↑(entry_weight (entry_index m a b t) i) • profile (entry_profile (entry_index m a b t) i)) (tan θ • Crystal.heading φ) = cis (↑(entrySpin (matrix_spin m) a b t) * φ) * ↑(entry_weight (entry_index m a b t) i * F (entry_profile (entry_index m a b t) i))
  obtain ⟨lt, -, spin, -⟩ := h.summand hm ha hb ht (by omega) hi
  --> lt : entry_profile (entry_index m a b t) i < profile_count
  --> spin : matrix_kind m ≠ 0 → entrySpin (matrix_spin m) a b t = ↑(profile_grade (entry_profile (entry_index m a b t) i) 0) - ↑(profile_grade (entry_profile (entry_index m a b t) i) 1)
  rw [smul_apply, h.profiles.profile_eq lt hθ, spin (by omega), Complex.ofReal_mul, mul_left_comm]
  --> ⊢ … • (storedProfile …).value θ φ = ↑(entry_weight (entry_index m a b t) i) * (cis (↑(↑(profile_grade … 0) - ↑(profile_grade (entry_profile (entry_index m a b t) i) 1)) * φ) * ↑(F (entry_profile (entry_index m a b t) i)))
  rfl

/-- **A local matrix is positive wherever the electrons are.** -/
theorem local_nonneg (kind : matrix_kind m < 2) (hρ : IsLabelling ρ) (x u) :
    0 ≤ form (matrix_size m) (fun a b t => value s ρ (Entry m a b t) x) u u := by
  by_cases zero : matrix_kind m = 0
  --> zero : matrix_kind m = 0
  · exact form_nonneg (φ := 0) (A := fun a b t => if t = 0 then matrix_constant m a b else 0) 0
      (fun _ _ => by simpa [zero] using h.constant m hm)
      fun a ha b hb t ht => by simp [h.value_constant hm ha hb ht zero, -ite_smul]
  --> zero : ¬matrix_kind m = 0
  obtain ⟨i, hi⟩ := hρ.exists_some 1
  --> i : Fin (s.n ^ 2);  hi : ρ 1 = some i
  obtain ⟨j, hj⟩ := hρ.exists_some 2
  --> j : Fin (s.n ^ 2);  hj : ρ 2 = some j
  refine (h.form_entry_nonneg hm (by omega) (x i - x j) u).trans_eq
    (form_congr fun a ha b hb t ht => ?_)
  --> a : ℕ;  ha : a < matrix_size m;  b : ℕ;  hb : b < matrix_size m;  t : ℕ;  ht : t < 2
  --> ⊢ (entry m a b t) (x i - x j) = (value s ρ (Entry m a b t)) x
  rw [h.value_entry hm ha hb ht kind.le fun _ => hρ, hi, hj, bond_some_some, between_apply]

/-- **A wave is an interaction with a nonnegative energy**, whatever the charges carry. -/
theorem wave_nonneg (kind : matrix_kind m = 2) (x) (u : Charge (s.n ^ 2) → ℕ → ℂ) : 0 ≤
    ∑ i, ∑ j, form (matrix_size m) (fun a b t => s.bond i j (entry m a b t) x) (u i) (u j) := by
  refine sum_form_bond_nonneg _ x (matrix_spin m)
    (f := fun a b t k => entryWith (leafTransform k) (entry_index m a b t))
    (fun a ha b hb t ht => .sum _ fun i hi => ?_) (fun k hk v hv => ?_) u
  --> a : ℕ;  ha : a < matrix_size m;  b : ℕ;  hb : b < matrix_size m;  t : ℕ;  ht : t < 2;  i : ℕ
  --> hi : i < entry_length (entry_index m a b t)
  --> ⊢ HasTransform (profile (entry_profile (entry_index m a b t) i)) (entrySpin (matrix_spin m) a b t) fun k => leafTransform k (entry_profile (entry_index m a b t) i)
  · obtain ⟨-, -, spin, seed⟩ := h.summand hm ha hb ht kind.le hi
    --> spin : matrix_kind m ≠ 0 → entrySpin (matrix_spin m) a b t = ↑(profile_grade (entry_profile (entry_index m a b t) i) 0) - ↑(profile_grade (entry_profile (entry_index m a b t) i) 1)
    --> seed : matrix_kind m = 2 → profile_kind (entry_profile (entry_index m a b t) i) = 1 ∧ kernel_seed (leaf_kernel (profile_left (entry_profile (entry_index m a b t) i))) = 2
    rw [spin (by omega)]
    --> ⊢ HasTransform … (↑(profile_grade … 0) - ↑(profile_grade (entry_profile (entry_index m a b t) i) 1)) fun k => leafTransform k (entry_profile (entry_index m a b t) i)
    generalize entry_profile _ _ = p at seed
    --> p : ℕ;  seed : matrix_kind m = 2 → profile_kind p = 1 ∧ kernel_seed (leaf_kernel (profile_left p)) = 2
    --> ⊢ HasTransform (profile p) (↑(profile_grade p 0) - ↑(profile_grade p 1)) fun k => leafTransform k p
    simp only [profile.eq_1 p, leafTransform, profile_power, profile_grade, profile_trait.eq_1 p,
      leaf, kernel, seed kind, ite_true]
    exact hasTransform_radial ..
  --> k : ℝ;  hk : k > 0;  v : ℕ;  hv : v < 2
  --> ⊢ psd (matrix_size m) fun a b => entryWith (leafTransform k) (entry_index m a b 0) + (-1) ^ (v + matrix_spin m b) * entryWith (leafTransform k) (entry_index m a b 1)
  obtain ⟨y, rfl⟩ : ∃ y, k = exp (2 * y) :=
    ⟨log k / 2, by rw [mul_div_cancel₀ _ two_ne_zero, exp_log hk]⟩
  --> ⊢ psd (matrix_size m) fun a b => entryWith (leafTransform (rexp (2 * y))) (entry_index m a b 0) + (-1) ^ (v + matrix_spin m b) * entryWith (leafTransform (rexp (2 * y))) (entry_index m a b 1)
  have sheet (d) (hd : d ≠ 0 ∧ d < 3) (low) :=
    h.sheets.psd_sheetValue hm hd.2 hv (by omega) low (absurd · hd.1) (leafTransform_eq y hd.1)
  --> sheet : ∀ (d : ℕ), d ≠ 0 ∧ d < 3 → (domain_start d ≤ if d = 1 then -y else y) → psd (matrix_size m) (sheetValue (leafTransform (rexp (2 * y))) m d v)
  rcases le_total y domain_middle with le | le
  --> le : y ≤ domain_middle
  exacts [sheet 1 (by simp) (neg_le_neg le), sheet 2 (by simp) le]

end MatrixFacts

end Jellium.Calculus

end Calculus.MatrixFacts

section Calculus.StarFacts

/-! # Stars

Stand on one electron, and add up some feature of all the others, weighted by an arm. This gives one
sum for each feature and each arm. A star is a positive quadratic form in those sums. When it is
multiplied out, the terms with the same two features make up a line. So a star is an interaction
between the neighbours of its centre, whose energy is never negative.

Each kind of summand is a *channel*. It may take several rows, with different derivatives of the
same arm: the paper's `D w = v w + ∇w / 2` takes two. Nothing here knows about phonons, since it is
other steps of the certificate that integrate the products by parts. -/

open Finset Numerics

namespace Jellium.Calculus

open Ground

/-- The assertions about stars. -/
structure StarFacts : Prop where
  channels : ∀ m < matrix_count,
    matrix_kind m ≤ 2 ∨ ∀ a < matrix_size m, star_row m a / 256 < channel_count
  ties : ∀ c < channel_count, ∀ d < channel_count, ∀ i < channel_ties c d,
    letI w := tie_line (channel_start c d + i)
    ∀ b < line_boxes w, tie_fits c d w b = 1
  /-- The coefficients of the lines make up the paper's matrix `M`, whose blocks are positive. -/
  blocks : ∀ l < block_count, psd (block_size l) (block_entry l)

/-- A sum of `u` at one arm times `v` at the other, over the terms that tie two channels. -/
noncomputable def tieSum {E : Type*} [Ring E] [SMul ℝ E] (c d : ℕ) (u v : ℤ → ℕ → E) : E :=
  ∑ i ∈ range (channel_ties c d), scalar_value (tie_scalar (channel_start c d + i)) •
    lineSum (tie_line (channel_start c d + i)) fun l n l' k => u l n * v (-l') k

variable {e : Fin 2 → Point 2} {s : Sample e} {m : ℕ}

variable (s) in
/-- The entry between the rows `a` and `b`, for the centre `o` and its neighbours `i` and `j`. -/
noncomputable def starEntry (o i j : Charge (s.n ^ 2)) (a b : ℕ) : Quantity (s.n ^ 2) :=
  tieSum (a / 256) (b / 256) (fun l n => s.bond o i (forkJet a 0 (arm l n)))
    fun l n => star (s.bond o j (forkJet b 0 (arm l n)))

theorem value_starEntry (ρ : Labels (s.n ^ 2)) (a b : ℕ) :
    value s ρ (StarEntry a b) = starEntry s (ρ 1) (ρ 2) (ρ 3) a b := by
  have digits (w : ℕ) : letI f := 65536 * w + (4096 * (b % 16) + 256 * (b / 16 % 16) + a % 256)
      fork_line f = w ∧ fork_jet f 0 0 = fork_jet a 0 0 ∧ fork_jet f 0 1 = fork_jet a 0 1 ∧
        fork_jet f 1 0 = fork_jet b 0 1 ∧ fork_jet f 1 1 = fork_jet b 0 0 := by
    norm_num only [fork_line, fork_jet, Nat.div_one]
    --> ⊢ … / 65536 = w ∧ … % 16 = a % 16 ∧ … / 16 % 16 = a / 16 % 16 ∧ … / 256 % 16 = b / 16 % 16 ∧ … / 4096 % 16 = b % 16
    grind
  simp [StarEntry, value_tree (Ties.eq_1 _), value_fork, mirror_zero, root_image_of_lt, fork,
    forkJet, digits, starEntry, tieSum, star_bond, star_jet, star_arm]

/-- If a block holds each arm of a channel once, we may sum over its rows instead. -/
theorem sum_block {l c size : ℕ} (holds : ∀ n < size, block_holds l c n = 1) (x : ℕ → ℝ) :
    ∑ n ∈ range size, x n = ∑ a ∈ range (block_size l),
      if c = block_channel l a ∧ block_arm l a < size then x (block_arm l a) else 0 := by
  rw [sum_below_congr rfl fun n hn => (holds n hn ▸ one_nsmul (x n)).symm]
  --> ⊢ ∑ n ∈ range size, block_holds l c n • x n = …
  simp only [block_holds, sum_smul, sum_comm (s := range size)]
  --> ⊢ ∑ y ∈ range (block_size l), ∑ x_1 ∈ range size, (if c = block_channel l y ∧ x_1 = block_arm l y then 1 else 0) • x x_1 = …
  simp [ite_and]

namespace StarFacts

variable (h : StarFacts)
include h

/-- Each box lies in just one block. -/
theorem tieSum_eq {c d : ℕ} (hc : c < channel_count) (hd : d < channel_count) (u v : ℤ → ℕ → ℝ) :
    letI pick (u : ℤ → ℕ → ℝ) (c l a : ℕ) :=
      if c = block_channel l a then u (l - channel_block c - 128) (block_arm l a) else 0
    tieSum c d u v = ∑ l ∈ range block_count, ∑ a ∈ range (block_size l),
      ∑ b ∈ range (block_size l), pick u c l a * block_entry l a b * pick v d l b := by
  have entry (l a b) (x y : ℝ) : letI X := if c = block_channel l a then x else 0
      letI Y := if d = block_channel l b then y else 0
      X * block_entry l a b * Y = ∑ i ∈ range (channel_ties c d), letI k := channel_start c d + i
        scalar_value (tie_scalar k) * tie_entry l c (tie_line k) (block_arm l a) (block_arm l b) *
          (X * Y) := by
    rw [← sum_mul]
    --> ⊢ … = (∑ i ∈ range (channel_ties c d), …) * …
    split_ifs with left right <;> simp [block_entry, *, mul_assoc, mul_left_comm x]
  simp only [entry, sum_comm (t := range (channel_ties c d)), mul_assoc (scalar_value _), ← mul_sum]
  refine sum_below_congr rfl fun i hi => congrArg _ ?_
  --> i : ℕ;  hi : i < channel_ties c d  ⊢ (long)
  simp only [tie_entry, sum_mul, sum_comm (t := range (line_boxes _))]
  refine sum_below_congr rfl fun b hb => ?_
  --> b : ℕ;  hb : b < line_boxes (tie_line (channel_start c d + i))  ⊢ (long)
  obtain ⟨lt, spins, left, right⟩ := of_flag (h.ties c hc d hd i hi b hb)
  --> lt : channel_block c + line_spin (tie_line (channel_start c d + i)) b 0 < block_count
  --> spins : channel_block c + line_spin (tie_line (channel_start c d + i)) b 0 + line_spin (tie_line (channel_start c d + i)) b 1 = channel_block d + 256
  --> left : ∀ n < line_size (tie_line (channel_start c d + i)) b 0, block_holds (channel_block c + line_spin (tie_line (channel_start c d + i)) b 0) c n = 1
  --> right : ∀ k < line_size (tie_line (channel_start c d + i)) b 1, block_holds (channel_block c + line_spin (tie_line (channel_start c d + i)) b 0) d k = 1
  --> ⊢ (long)
  rw [sum_eq_single_of_mem _ (mem_range.2 lt) fun l _ ne => by simp [ne.symm], sum_block left]
  simp only [sum_block right, ite_sum_zero]
  congr! 2
  --> a✝¹ : x✝¹ ∈ range (block_size (channel_block c + line_spin (tie_line (channel_start c d + i)) b 0))
  --> a✝ : x✝ ∈ range (block_size (channel_block c + line_spin (tie_line (channel_start c d + i)) b 0))
  --> ⊢ (long)
  grind [smul_eq_mul]

/-- The ties form a positive kernel on the channels. -/
theorem sum_tieSum_nonneg {ι : Type*} {S : Finset ι} {c : ι → ℕ} (hc : ∀ p ∈ S, c p < channel_count)
    (u : ι → ℤ → ℕ → ℝ) : 0 ≤ ∑ p ∈ S, ∑ q ∈ S, tieSum (c p) (c q) (u p) (u q) := by
  simp +contextual only [h.tieSum_eq, hc, sum_comm (s := S) (t := range _), ← mul_sum, ← sum_mul]
  --> ⊢ 0 ≤ ∑ x ∈ range block_count, ∑ x_1 ∈ range (block_size x), ∑ x_2 ∈ range (block_size x), (∑ i ∈ S, if c i = block_channel x x_1 then u i (↑x - ↑(channel_block (block_channel x x_1)) - 128) (block_arm x x_1) else 0) * block_entry x x_1 x_2 * ∑ i ∈ S, if c i = block_channel x x_2 then u i (↑x - ↑(channel_block (block_channel x x_2)) - 128) (block_arm x x_2) else 0
  exact sum_nonneg fun l hl => h.blocks l (mem_range.1 hl) _

/-- **A star is an interaction with a nonnegative energy**, whatever the charges carry. -/
theorem star_nonneg (hm : m < matrix_count) (kind : 2 < matrix_kind m) (o x)
    (u : Charge (s.n ^ 2) → ℕ → ℂ) : 0 ≤ ∑ i, ∑ j, form (matrix_size m) (fun a b t =>
      (if t = 0 then starEntry s o i j (star_row m a) (star_row m b) else 0) x) (u i) (u j) := by
  have part (F : ℂ → ℝ) := h.sum_tieSum_nonneg (S := univ ×ˢ range (matrix_size m))
    (fun p hp => (h.channels m hm).resolve_left kind.not_ge p.2 (mem_range.1 (mem_product.1 hp).2))
    fun p l n => F (u p.1 p.2 * s.bond o p.1 (forkJet (star_row m p.2) 0 (arm l n)) x)
  --> part : ∀ (F : ℂ → ℝ), 0 ≤ ∑ p ∈ univ ×ˢ range (matrix_size m), ∑ q ∈ univ ×ˢ range (matrix_size m), tieSum (star_row m p.2 / 256) (star_row m q.2 / 256) (fun l n => F (u p.1 p.2 * ((s.bond o p.1) ((forkJet (star_row m p.2) 0) (arm l n))) x)) fun l n => F (u q.1 q.2 * ((s.bond o q.1) ((forkJet (star_row m q.2) 0) (arm l n))) x)
  refine (add_nonneg (part Complex.re) (part Complex.im)).trans_eq ?_
  simp only [form, starEntry, tieSum, lineSum, smul_sum, sum_product, ← sum_add_distrib, ite_true,
    one_ne_zero, ite_false, zero_apply, zero_mul, add_zero, _root_.sum_apply, sum_mul, mul_sum,
    Complex.re_sum]
  refine sum_congr rfl fun i _ => sum_comm.trans ?_
  --> i : Charge (s.n ^ 2);  x✝ : i ∈ univ  ⊢ (long)
  congr! 7
  --> a✝⁶ : x✝⁶ ∈ univ;  a✝⁵ : x✝⁵ ∈ range (matrix_size m);  a✝⁴ : x✝⁴ ∈ range (matrix_size m)
  --> a✝³ : x✝³ ∈ range (channel_ties (star_row m x✝⁵ / 256) (star_row m x✝⁴ / 256))
  --> a✝² : x✝² ∈ range (line_boxes (tie_line (channel_start (star_row m x✝⁵ / 256) (star_row m x✝⁴ / 256) + x✝³)))
  --> a✝¹ : x✝¹ ∈ range (line_size (tie_line (channel_start (star_row m x✝⁵ / 256) (star_row m x✝⁴ / 256) + x✝³)) x✝² 0)
  --> a✝ : x✝ ∈ range (line_size (tie_line (channel_start (star_row m x✝⁵ / 256) (star_row m x✝⁴ / 256) + x✝³)) x✝² 1)
  --> ⊢ (long)
  simp
  ring

end StarFacts

end Jellium.Calculus

end Calculus.StarFacts

section Calculus.EquationFacts

/-! # Parts, Riccati's equations and definitions

A certificate may integrate anything by parts. It may also take any derivative of Schrödinger's
equation, or of the definition of a mark, and multiply that by any test. These are the paper's rules
1 to 3. -/

open Finset Numerics

namespace Jellium.Calculus

open Ground

variable {e : Fin 2 → Point 2} {s : Sample e} {level a b k l t x y : ℕ}

/-- **Integration by parts.** `ByParts x a t` is `∂x + 2 v x`, at the root `a` with the sign `t`. -/
theorem certifies_parts (ha : a ≤ 7) (ht : t < 2) : Certifies s (Summed level (ByParts x a t)) :=
  certifies_of_total (F := (value s · (ByParts x a t) · |>.re)) (fun _ => total_summed)
    fun ρ hρ => by simpa [ByParts, *] using isCertified_parts (ρ a) t (value s ρ x)

variable (s) in
/-- The terms `G a` are the derivatives `l` of those of a sum over all charges, which depends on the
root `b`. The rules say that they add up to zero. -/
def IsEquation (b l : ℕ) (G : ℕ → ℕ) : Prop := ∃ X : Charge _ → Charge _ → Quantity _,
  ∀ ρ, IsLabelling ρ → IsNull s.potentialEnergy s.drift (nablas (places ρ l) (∑ j, X (ρ b) j)) ∧
    ∀ a ≤ 7, value s ρ (G a) = nablas (places ρ l) (X (ρ b) (ρ a))

/-- Schrödinger's equation for `log ψ`, differentiated first at the root `b`. -/
theorem isEquation_riccati (hb : 0 < b ∧ b ≤ 7) (first : b = (l - 1) % 16 / 2) :
    IsEquation s b l (Riccati b l) := by
  refine ⟨fun i j => if j = none then -(2 * (mark s 0 i).ofReal) else
    nabla j 1 (velocity s.drift j 0) + velocity s.drift j 0 * velocity s.drift j 1,
    fun ρ hρ => ⟨?_, fun a ha => ?_⟩⟩
  --> ρ : Labels (s.n ^ 2);  hρ : IsLabelling ρ
  --> ⊢ IsNull s.potentialEnergy s.drift ((nablas (places ρ l)) (∑ j, (fun i j => if j = none then -(2 * Obs.ofReal (mark s 0 i)) else (nabla j 1) (velocity s.drift j 0) + velocity s.drift j 0 * velocity s.drift j 1) (ρ b) j))
  · obtain ⟨i, hi⟩ := hρ.exists_some b
    --> i : Fin (s.n ^ 2);  hi : ρ b = some i
    rw [places, ite_eq_right (by omega), ← first, hi, nablas_cons]
    --> ⊢ IsNull s.potentialEnergy s.drift ((nablas (places ρ ((l - 1) / 16))) ((nabla (some i, (l - 1) % 16 % 2).1 (some i, (l - 1) % 16 % 2).2) (∑ j, … (some i) j)))
    refine .nablas (Eq.subst ?_ (isNull_riccati ((l - 1) % 16 % 2) s.curl i)) _
    --> ⊢ (nabla (some i) ((l - 1) % 16 % 2)) (∑ j, ((nabla j 1) (velocity s.drift j 0) + …) - 2 * Obs.ofReal s.potentialEnergy) = (nabla (some i, (l - 1) % 16 % 2).1 (some i, (l - 1) % 16 % 2).2) (∑ j, (fun i j => if j = none then -(2 * Obs.ofReal (mark s 0 i)) else (nabla j 1) (velocity s.drift j 0) + velocity s.drift j 0 * velocity s.drift j 1) (some i) j)
    simp only [Fintype.sum_option, reduceCtorEq, ite_true, ite_false, nabla_none, velocity_none,
      zero_mul, zero_add, neg_add_eq_sub, map_sub, sub_right_inj]
    --> ⊢ (nabla (some i) ((l - 1) % 16 % 2)) (2 * Obs.ofReal s.potentialEnergy) = (nabla (some i) ((l - 1) % 16 % 2)) (2 * Obs.ofReal (mark s 0 (some i)))
    simp only [two_mul, map_add, nabla_some, Obs.deriv_map, mark, ite_true, Derivation.map_smul,
      axes_apply, deriv_jellium _ i _ softCoulomb_neg]
  --> ρ : Labels (s.n ^ 2);  hρ : IsLabelling ρ;  a : ℕ;  ha : a ≤ 7
  --> ⊢ value s ρ (Riccati b l a) = (nablas (places ρ l)) ((fun i j => if j = none then -(2 * Obs.ofReal (mark s 0 i)) else (nabla j 1) (velocity s.drift j 0) + velocity s.drift j 0 * velocity s.drift j 1) (ρ b) (ρ a))
  · simp only [Riccati, hρ.eq_none ha]
    --> ⊢ value s ρ (if a = 0 then Negative (Multiple 2 (Derivatives (Mark 0 b) l)) else Plus (Derivatives (Derivative (Velocity a 0) a 1) l) (Derivatives (Times (Velocity a 0) (Velocity a 1)) l)) = (nablas (places ρ l)) (if a = 0 then -(2 * Obs.ofReal (mark s 0 (ρ b))) else (nabla (ρ a) 1) (velocity s.drift (ρ a) 0) + velocity s.drift (ρ a) 0 * velocity s.drift (ρ a) 1)
    split_ifs <;> simp [hρ, ha, hb, two_mul]

/-- A mark is the sum that defines it. The mark `0` is the potential energy of its electron. -/
theorem isEquation_definition (hb : 0 < b ∧ b ≤ 7) (hk : k < 262144) :
    IsEquation s b l (Definition k b l) := by
  let W (i j) := if k = 0 then gas_coupling • s.bond i j softCoulomb.ofReal else
    if j = none then 0 else s.bond i j (kernel k).re.ofReal
  refine ⟨fun i j => if j = none then (mark s k i).ofReal + W i j else if j = i then 0 else -W i j,
    fun ρ hρ => ⟨.nablas (fun T => ?_) _, fun a ha => ?_⟩⟩
  --> ρ : Labels (s.n ^ 2);  hρ : IsLabelling ρ;  T : Quantity (s.n ^ 2)
  --> ⊢ IsCertified (⇑(axes 2 (s.n ^ 2))) s.potentialEnergy s.drift fun x => ((T * ∑ j, (fun i j => if j = none then Obs.ofReal (mark s k i) + W i j else if j = i then 0 else -W i j) (ρ b) j) x).re
  · obtain ⟨i, hi⟩ := hρ.exists_some b
    --> i : Fin (s.n ^ 2);  hi : ρ b = some i
    refine .of_nonneg fun x => (congrArg Complex.re (mul_eq_zero_of_right (T x) ?_)).ge
    --> x : Config 2 (s.n ^ 2)  ⊢ ↑(∑ j, …) x = 0
    change (_ : Quantity _) x = 0
    --> ⊢ (∑ j, (fun i j => if j = none then Obs.ofReal (mark s k i) + W i j else if j = i then 0 else -W i j) (ρ b) j) x = 0
    rw [Fintype.sum_option]
    --> ⊢ (… (ρ b) none + ∑ i, (fun i j => if j = none then Obs.ofReal (mark s k i) + W i j else if j = i then 0 else -W i j) (ρ b) (some i)) x = 0
    by_cases h : k = 0 <;> simp [W, h, hi, mark, field, ambient_map, ambient_apply 0, sum_ite,
      filter_ne', compl_singleton, mul_sub, mul_sum, -ofReal_re_kernel]
  --> ρ : Labels (s.n ^ 2);  hρ : IsLabelling ρ;  a : ℕ;  ha : a ≤ 7
  --> ⊢ value s ρ (Definition k b l a) = (nablas (places ρ l)) ((fun i j => if j = none then Obs.ofReal (mark s k i) + W i j else if j = i then 0 else -W i j) (ρ b) (ρ a))
  · have part (k) (hk : k < 262144) :=
      value_between (x := Bond k 0 0) hρ (fun _ => value_bond hk) hb.2 ha
    --> part : ∀ k < 262144, value s ρ (Between (Bond k 0 0) b a) = (s.bond (ρ b) (ρ a)) ((jet 0 0) (kernel k))
    simp only [Definition, W, hρ.eq_none ha, hρ.eq_iff ha hb.2]
    split_ifs <;> simp [hρ, hk, hb, part, softCoulomb]

/-- **Riccati's equations and the definitions of the marks hold against every test.** The test is
`x`, and the atom `y` names the equation. If it is a derivative of `log ψ`, we take that derivative
of Schrödinger's equation. If it is one of a mark, we equate it with its defining sum. -/
theorem certifies_equation : Certifies s (Equation level x y) := by
  refine certifies_guard fun ⟨pos, root, within, lt⟩ => ?_
  --> x✝ : 0 < equation_root y ∧ equation_root y ≤ level ∧ jet_reach (atom_jet y) ≤ level ∧ level < 7
  --> pos : 0 < equation_root y;  root : equation_root y ≤ level;  within : jet_reach (atom_jet y) ≤ level
  --> lt : level < 7  ⊢ Certifies s (EquationTerms level (Within x level) y (level + 2))
  obtain ⟨X, h⟩ : letI b := equation_root y; letI l := atom_jet y; IsEquation s b l fun a =>
      if atom_kind y = 4 then Riccati b l a else Definition (atom_name y) b l a := by
    split_ifs with kind
    --> kind : atom_kind y = 4
    --> ⊢ IsEquation s (equation_root y) (atom_jet y) fun a => Riccati (equation_root y) (atom_jet y) a
    · exact isEquation_riccati (by omega) (ite_eq_left kind)
    --> kind : ¬atom_kind y = 4
    --> ⊢ IsEquation s (equation_root y) (atom_jet y) fun a => Definition (atom_name y) (equation_root y) (atom_jet y) a
    · exact isEquation_definition (by omega) (atom_fields y).2.2.2.2
  refine certifies_of_total (total_charges (EquationTerms.eq_1 level _ y) lt (fun ρ j =>
    value s ρ (Within x level) * nablas (places ρ (atom_jet y)) (X (ρ (equation_root y)) j))
    (fun ρ σ same => ?_) fun ρ hρ a ha => ?_) fun ρ hρ => ?_
  --> ρ σ : Labels (s.n ^ 2);  same : ∀ a ≤ level, ρ a = σ a
  --> ⊢ (fun ρ j => value s ρ (Within x level) * (nablas (places ρ (atom_jet y))) (X (ρ (equation_root y)) j)) ρ = (fun ρ j => value s ρ (Within x level) * (nablas (places ρ (atom_jet y))) (X (ρ (equation_root y)) j)) σ
  · simp only [reaches_within x level same, (reaches_places _).mono within same, same _ root]
  --> ρ : Labels (s.n ^ 2);  hρ : IsLabelling ρ;  a : ℕ;  ha : a ≤ 7
  --> ⊢ value s ρ (EquationTerm (Within x level) y a) = value s ρ (Within x level) * (nablas (places ρ (atom_jet y))) (X (ρ (equation_root y)) (ρ a))
  · rw [EquationTerm, value_times, (h ρ hρ).2 a ha]
  --> ρ : Labels (s.n ^ 2);  hρ : IsLabelling ρ
  --> ⊢ IsCertified (⇑(axes 2 (s.n ^ 2))) s.potentialEnergy s.drift fun r => ((∑ j, value s ρ (Within x level) * (nablas (places ρ (atom_jet y))) (X (ρ (equation_root y)) j)) r).re
  · rw [← mul_sum, ← map_sum]
    --> ⊢ IsCertified (⇑(axes 2 (s.n ^ 2))) s.potentialEnergy s.drift fun r => ((value s ρ (Within x level) * (nablas (places ρ (atom_jet y))) (∑ x, X (ρ (equation_root y)) x)) r).re
    exact (h ρ hρ).1 _

end Jellium.Calculus

end Calculus.EquationFacts

section Calculus.SquareFacts

/-! # Terms that are never negative

These are squares with positive matrices, Schwarz's inequality for sums over neighbours, and the
energies of waves and stars. They are the paper's forms on electrons and pairs, and its rules 4
and 6 to 8. All are nonnegative at every configuration, whatever the drift. -/

open Finset Function Numerics
open scoped ComplexConjugate

namespace Jellium.Calculus

open Ground

/-- The two terms of Schwarz's inequality that belong to one pair of neighbours. -/
theorem schwarz_of_le {x x' y y' z z' : ℂ} (hy : 0 ≤ y.re) (hy' : 0 ≤ y'.re)
    (h : 0 ≤ (x * conj x * y - z * conj z).re) (h' : 0 ≤ (x' * conj x' * y' - z' * conj z').re) :
    0 ≤ (x * conj x * y' - z * conj z').re + (x' * conj x' * y - z' * conj z).re := by
  simp only [Complex.mul_conj, Complex.normSq_eq_norm_sq, Complex.sub_re, Complex.re_ofReal_mul,
    Complex.ofReal_re, sub_nonneg] at h h' ⊢
  --> h : ‖z‖ ^ 2 ≤ ‖x‖ ^ 2 * y.re;  h' : ‖z'‖ ^ 2 ≤ ‖x'‖ ^ 2 * y'.re
  --> ⊢ 0 ≤ ‖x‖ ^ 2 * y'.re - (z * (starRingEnd ℂ) z').re + (‖x'‖ ^ 2 * y.re - (z' * (starRingEnd ℂ) z).re)
  grw [Complex.re_le_norm (z * _), Complex.re_le_norm (z' * _)]
  --> ⊢ 0 ≤ ‖x‖ ^ 2 * y'.re - ‖z * (starRingEnd ℂ) z'‖ + (‖x'‖ ^ 2 * y.re - ‖z' * (starRingEnd ℂ) z‖)
  have : 2 * (‖z‖ * ‖z'‖) ≤ ‖x‖ ^ 2 * y'.re + ‖x'‖ ^ 2 * y.re :=
    two_mul_le_add_of_sq_le_mul (by positivity) (by positivity) (by grw [mul_pow, h, h']; /-> ⊢ ‖x‖ ^ 2 * y.re * (‖x'‖ ^ 2 * y'.re) ≤ ‖x‖ ^ 2 * y'.re * (‖x'‖ ^ 2 * y.re) -/ linarith)
  simp only [norm_mul, Complex.norm_conj]
  --> ⊢ 0 ≤ ‖x‖ ^ 2 * y'.re - ‖z‖ * ‖z'‖ + (‖x'‖ ^ 2 * y.re - ‖z'‖ * ‖z‖)
  linarith

variable {e : Fin 2 → Point 2} {s : Sample e} {ρ : Labels (s.n ^ 2)} {r : Config 2 (s.n ^ 2)}
  {i m n v w x y z : ℕ}

variable (s) in
/-- The vector of the charge `i`, which depends on whether that is one of the roots up to `n`. -/
noncomputable def carried (n v : ℕ) (ρ : Labels (s.n ^ 2)) (i : Charge (s.n ^ 2)) (a : ℕ) :
    Quantity (s.n ^ 2) :=
  value s (update ρ (n + 1) i) (Within (vector_node (v + sInf {k | k ≤ n → ρ k = i}) a) (n + 1))

theorem reaches_carried : Reaches n (carried s n v) := fun ρ σ eq => funext₂ fun i a => by
  --> ⊢ carried s n v ρ i a = carried s n v σ i a
  simp +contextual only [carried, eq]
  --> ⊢ value s (update ρ (n + 1) i) (Within (vector_node (v + sInf {k | k ≤ n → σ k = i}) a) (n + 1)) = value s (update σ (n + 1) i) (Within (vector_node (v + sInf {k | k ≤ n → σ k = i}) a) (n + 1))
  exact reaches_within _ _ (by grind)

theorem value_carried (hρ : IsLabelling ρ) (hn : n < 6) (hi : i ≤ 7) (a : ℕ) :
    value s ρ (Carried n v i a) = carried s n v ρ (ρ i) a := by
  have move : ∀ n < 6, ∀ i ≤ 7, letI f := root_move (n + 1) i
      f % 2 = 0 ∧ ∀ k ≤ n + 1, root_image f k = if k = n + 1 then i else k := by
    decide +kernel
  obtain ⟨even, image⟩ := move n hn i hi
  --> even : root_move (n + 1) i % 2 = 0
  --> image : ∀ k ≤ n + 1, root_image (root_move (n + 1) i) k = if k = n + 1 then i else k
  have least : IsLeast {k | k ≤ n → ρ k = ρ i} (min i (n + 1)) :=
    ⟨fun _ => congrArg ρ (by omega), fun k hk => min_le_iff.2 <| (le_or_gt k n).imp_left fun h =>
      ((hρ.eq_iff (by omega) hi).1 (hk h)).ge⟩
  rw [Carried, value_image hρ, mirror_apply, ite_eq_left even, carried, least.csInf_eq]
  --> ⊢ value s (ρ ∘ root_image (root_move (n + 1) i)) (Within (vector_node (v + min i (n + 1)) a) (n + 1)) = value s (update ρ (n + 1) (ρ i)) (Within (vector_node (v + min i (n + 1)) a) (n + 1))
  exact reaches_within _ _ fun k hk => by rw [comp, image k hk, update_apply, apply_ite ρ]

namespace MatrixFacts

variable (h : MatrixFacts)
include h

/-! ## Squares -/

/-- **Squares.** This is the form of the local matrix `m` in the features `v`. If `w` differs from
`v`, then these are the two complex components of vectors at a spectator. -/
theorem total_square_nonneg : 0 ≤ total s (Square m v w) r :=
  total_guard_nonneg fun ⟨hm, kind⟩ => total_nonneg fun ρ hρ => by
    --> ⊢ 0 ≤ ((value s ρ (Plus (FormTerms m v w 0 (matrix_size m * matrix_size m)) (if v = w then Nought else FormTerms m w v 0 (matrix_size m * matrix_size m)))) r).re
    let U (v a) := value s ρ (vector_node v a) r
    have eq (v w) : (value s ρ (FormTerms m v w 0 (matrix_size m * matrix_size m)) r).re =
        crossForm (matrix_size m) (fun a b t => value s ρ (Entry m a b t) r) (U v) (U v) (U w) := by
      simp only [value_table (FormTerms.eq_1 m v w), FormTerm, value_plus, value_times,
        value_conjugate hρ, _root_.sum_apply, Complex.re_sum]
      --> ⊢ ∑ x ∈ range (matrix_size m), ∑ i ∈ range (matrix_size m), ((value s ρ (vector_node v x) * (value s ρ (Entry m x i 0) * star (value s ρ (vector_node v i)) + value s ρ (Entry m x i 1) * value s ρ (vector_node w i))) r).re = …
      rfl
    split_ifs with same
    --> same : v = w
    --> ⊢ 0 ≤ ((value s ρ (Plus (FormTerms m v w 0 (matrix_size m * matrix_size m)) Nought)) r).re
    · rw [value_plus, value_nought, add_zero, eq, same]
      --> ⊢ 0 ≤ crossForm (matrix_size m) (fun a b t => (value s ρ (Entry m a b t)) r) (U w) (U w) (U w)
      exact h.local_nonneg hm kind hρ r _
    --> same : ¬v = w  ⊢ 0 ≤ ((value s ρ (Plus … (FormTerms m w v 0 (matrix_size m * matrix_size m)))) r).re
    · rw [value_plus, add_apply, Complex.add_re, eq, eq]
      --> ⊢ 0 ≤ crossForm (matrix_size m) (fun a b t => (value s ρ (Entry m a b t)) r) (U v) (U v) (U w) + crossForm (matrix_size m) (fun a b t => (value s ρ (Entry m a b t)) r) (U w) (U w) (U v)
      exact crossForm_add_nonneg (h.local_nonneg hm kind hρ r)

/-- A local matrix with one row shows that an expression is nonnegative. -/
theorem value_nonneg (claim : node_nonneg x m = 1) (hρ : IsLabelling ρ) (r) :
    0 ≤ (value s ρ x r).re := by
  obtain ⟨hm, kind, size, eq⟩ := of_flag claim
  --> hm : m < matrix_count;  kind : matrix_kind m < 2;  size : matrix_size m = 1
  --> eq : node_vanishes (Minus x (Plus (Entry m 0 0 0) (Entry m 0 0 1))) = 1
  simpa [value_eq_of_vanishes eq, form, size] using h.local_nonneg hm kind hρ r 1

/-- **Schwarz's inequality.** If `0 ≤ y` and `|z|² ≤ |x|² y` on each bond, as the matrices `m` and
`m + 1` show, then the same holds for the sums of `z`, `|x|²` and `y` over an electron's neighbours.
To prove it, we pair each term for two neighbours with the one that has them exchanged. -/
theorem total_schwarz_nonneg : 0 ≤ total s (Schwarz i x y z m) r := by
  refine total_guard_nonneg fun ⟨weight, first, second⟩ => ?_
  --> x✝ : 0 ≤ scalar_value i ∧ node_nonneg y m = 1 ∧ node_nonneg (Slack x y z 0) (m + 1) = 1
  --> weight : 0 ≤ scalar_value i;  first : node_nonneg y m = 1
  --> second : node_nonneg (Slack x y z 0) (m + 1) = 1
  --> ⊢ 0 ≤ total s (Times (Scalar i) (Plus (Summed 2 (Slack x y z 0)) (Summed 3 (Slack x y z (pair_move 1 3 2))))) r
  rw [total_times fun _ => value_scalar, total_plus]
  --> ⊢ 0 ≤ scalar_value i * (total s (Summed 2 (Slack x y z 0)) r + total s … r)
  refine mul_nonneg weight <| add_nonneg (total_summed_nonneg
    (total_nonneg fun _ hρ => h.value_nonneg second hρ r)) (total_summed_nonneg ?_)
  --> ⊢ 0 ≤ total s (Slack x y z (pair_move 1 3 2)) r
  obtain ⟨even, twice, shuffle⟩ : letI f := pair_move 1 3 2
      f % 2 = 0 ∧ (∀ a ≤ 7, root_image f (root_image f a) = a) ∧ IsShuffle 7 (root_image f) :=
    ⟨by decide +kernel, by decide +kernel, isShuffle_root_image (by decide +kernel)⟩
  generalize pair_move 1 3 2 = f at *
  --> f : ℕ;  even : f % 2 = 0;  twice : ∀ a ≤ 7, root_image f (root_image f a) = a
  --> shuffle : IsShuffle 7 (root_image f)  ⊢ 0 ≤ total s (Slack x y z f) r
  replace twice : root_image f ∘ root_image f = id := funext (by grind [shuffle.fixed])
  rw [← nonneg_add_self_iff, total]
  --> ⊢ 0 ≤ (average fun ρ => ((value s ρ (Slack x y z f)) r).re) + average fun ρ => ((value s ρ (Slack x y z f)) r).re
  nth_rw 2 [← shuffle.average_comp s.seven_le]
  --> ⊢ 0 ≤ … + average fun ρ => ((value s (ρ ∘ root_image f) (Slack x y z f)) r).re
  refine (expect_nonneg fun σ _ => ?_).trans_eq (expect_add_distrib ..)
  --> σ : Equiv.Perm (Fin (s.n ^ 2));  x✝ : σ ∈ univ
  --> ⊢ 0 ≤ (fun ρ => ((value s ρ (Slack x y z f)) r).re) (labels σ) + (fun ρ => …) (labels σ)
  have hρ := isLabelling_labels s.seven_le σ
  --> hρ : IsLabelling (labels σ)
  have hσ := hρ.comp shuffle
  --> hσ : IsLabelling (labels σ ∘ root_image f)
  have slack {ρ} (hρ : IsLabelling ρ) := h.value_nonneg second hρ r
  --> slack : ∀ {ρ : Labels (s.n ^ 2)}, IsLabelling ρ → 0 ≤ ((value s ρ (Slack x y z 0)) r).re
  simp +contextual only [Slack, value_minus, value_times, value_intensity, value_conjugate,
    value_image, hρ, hσ, mirror_apply, even, comp_assoc, twice,
    root_image_of_lt (f := 0) (by simp)] at slack ⊢
  --> slack : ∀ {ρ : Labels (s.n ^ 2)}, IsLabelling ρ → 0 ≤ (((value s ρ x * star (value s ρ x) * if True then value s (ρ ∘ id) y else star (value s (ρ ∘ id) y)) - value s ρ z * star (if True then value s (ρ ∘ id) z else star (value s (ρ ∘ id) z))) r).re
  --> ⊢ (long)
  exact schwarz_of_le (h.value_nonneg first hρ r) (h.value_nonneg first hσ r) (slack hρ) (slack hσ)

/-! ## Waves and stars -/

variable (stars : StarFacts)
include stars

/-- Both are positive interactions between two charges, which may depend on a third. -/
theorem exists_interaction (hm : m < matrix_count) (kind : 2 ≤ matrix_kind m) :
    ∃ E : _ → _ → _ → ℕ → ℕ → ℕ → Quantity (s.n ^ 2), letI c := matrix_centre m
      (∀ a < matrix_size m, ∀ b < matrix_size m, ∀ t < 2, ∀ ρ,
        value s ρ (WaveEntry m a b t) = E (ρ c) (ρ (c + 1)) (ρ (c + 2)) a b t) ∧
      ∀ o r (u : _ → ℕ → ℂ), 0 ≤ ∑ i, ∑ j, form (matrix_size m) (E o i j · · · r) (u i) (u j) := by
  by_cases two : matrix_kind m = 2 <;>
    simp only [WaveEntry, matrix_centre, two, ite_true, ite_false]
  --> two : matrix_kind m = 2
  --> ⊢ ∃ E, (∀ a < matrix_size m, ∀ b < matrix_size m, ∀ t < 2, ∀ (ρ : Labels (s.n ^ 2)), value s ρ (Entry m a b t) = E (ρ 0) (ρ (0 + 1)) (ρ (0 + 2)) a b t) ∧ …
  · exact ⟨fun _ i j a b t => s.bond i j (entry m a b t), fun a ha b hb t ht ρ =>
      h.value_entry hm ha hb ht two.le (absurd two), fun _ => h.wave_nonneg hm two⟩
  --> two : ¬matrix_kind m = 2
  --> ⊢ ∃ E, (∀ a < matrix_size m, ∀ b < matrix_size m, ∀ t < 2, ∀ (ρ : Labels (s.n ^ 2)), value s ρ (if t = 0 then StarEntry (star_row m a) (star_row m b) else Nought) = E (ρ 1) (ρ (1 + 1)) (ρ (1 + 2)) a b t) ∧ …
  · refine ⟨_, fun a _ b _ t _ ρ => ?_, stars.star_nonneg (s := s) hm (by omega)⟩
    --> a : ℕ;  x✝² : a < matrix_size m;  b : ℕ;  x✝¹ : b < matrix_size m;  t : ℕ;  x✝ : t < 2
    --> ρ : Labels (s.n ^ 2)
    --> ⊢ … = if t = 0 then starEntry s (ρ 1) (ρ (1 + 1)) (ρ (1 + 2)) (star_row m a) (star_row m b) else 0
    rw [apply_ite (value s ρ), value_starEntry, value_nought]

/-- **Waves and stars.** Hold the roots up to the level `n` fixed, let each charge carry a vector of
features, and add up the interaction `m` over all pairs of charges. A wave needs no fixed electron,
a star needs its centre, and the paper's watched star also needs a spectator. -/
theorem total_wave_nonneg : 0 ≤ total s (Wave n m v) r := by
  refine total_guard_nonneg fun ⟨hm, kind, centre, hn⟩ => ?_
  --> x✝ : m < matrix_count ∧ 2 ≤ matrix_kind m ∧ matrix_centre m ≤ n ∧ n < 6;  hm : m < matrix_count
  --> kind : 2 ≤ matrix_kind m;  centre : matrix_centre m ≤ n;  hn : n < 6
  --> ⊢ 0 ≤ total s (WaveEnergy n m v (n + 2)) r
  obtain ⟨E, entry, pos⟩ := h.exists_interaction (s := s) stars hm kind
  --> E : Charge (s.n ^ 2) → Charge (s.n ^ 2) → Charge (s.n ^ 2) → ℕ → ℕ → ℕ → Quantity (s.n ^ 2)
  --> entry : ∀ a < matrix_size m, ∀ b < matrix_size m, ∀ t < 2, ∀ (ρ : Labels (s.n ^ 2)), value s ρ (WaveEntry m a b t) = E (ρ (matrix_centre m)) (ρ (matrix_centre m + 1)) (ρ (matrix_centre m + 2)) a b t
  --> pos : ∀ (o : Charge (s.n ^ 2)) (r : Config 2 (s.n ^ 2)) (u : Charge (s.n ^ 2) → ℕ → ℂ), 0 ≤ ∑ i, ∑ j, form (matrix_size m) (fun x1 x2 x3 => (E o i j x1 x2 x3) r) (u i) (u j)
  have hc : matrix_centre m ≤ 1 := ite_le_sup ..
  let U := carried s n v
  let B (ρ i j) := ∑ a ∈ range (matrix_size m), ∑ b ∈ range (matrix_size m),
    letI M := E (ρ (matrix_centre m)) i j a b
    U ρ i a * (M 0 * star (U ρ j b) + M 1 * U ρ j b)
  have reach : Reaches n B := fun ρ σ eq => by simp only [B, U, reaches_carried eq, eq _ centre]
  -- The checker's term for two roots is the interaction `B` of their charges.
  have pair (i) (hi : i ≤ 7) (ρ) (hρ : IsLabelling ρ) (j) (hj : j ≤ 7) :
      value s ρ (WavePair n m v i j) = B ρ (ρ i) (ρ j) := by
    refine (value_table (WaveTerms.eq_1 n m v i j)).trans
      (sum_below_congr rfl fun a ha => sum_below_congr rfl fun b hb => ?_)
    --> a : ℕ;  ha : a < matrix_size m;  b : ℕ;  hb : b < matrix_size m
    --> ⊢ value s ρ (WaveTerm n m v i j a b) = U ρ (ρ i) a * (E (ρ (matrix_centre m)) (ρ i) (ρ j) a b 0 * star (U ρ (ρ j) b) + E (ρ (matrix_centre m)) (ρ i) (ρ j) a b 1 * U ρ (ρ j) b)
    simp only [WaveTerm, U, ← value_carried hρ hn hi, ← value_carried hρ hn hj]
    --> ⊢ value s ρ (if Carried n v i a = Nought ∨ Carried n v j b = Nought then Nought else Times (Carried n v i a) (Plus (Times (Image (WaveEntry m a b 0) (pair_move (matrix_centre m) i j)) (Conjugate (Carried n v j b))) (Times (Image (WaveEntry m a b 1) (pair_move (matrix_centre m) i j)) (Carried n v j b)))) = value s ρ (Carried n v i a) * (… * star (value s ρ (Carried n v j b)) + … * value s ρ (Carried n v j b))
    split_ifs with zero
    --> zero : Carried n v i a = Nought ∨ Carried n v j b = Nought  ⊢ value s ρ Nought = …
    · rcases zero with h | h <;>
        simp only [h, value_nought, star_zero, zero_mul, mul_zero, add_zero]
    --> zero : ¬(Carried n v i a = Nought ∨ Carried n v j b = Nought)
    --> ⊢ value s ρ (Times (Carried n v i a) …) = …
    · simp only [value_times, value_plus, value_conjugate hρ, value_image hρ, mirror_apply,
        ite_true, entry a ha b hb, two_pos, one_lt_two, comp, pair_move_spec _ hc i hi j hj, le_rfl]
  -- Its sums over the roots are sums over all charges, first for one end and then for the other.
  have field (i) (hi : i < n + 2) :=
    total_charges (WaveField.eq_1 n m v i) (by omega) (fun ρ => B ρ (ρ i))
      (fun _ _ eq => congr (reach.mono le_sup_left eq) (eq i le_sup_right)) (pair i (by omega)) r
  --> field : ∀ i < n + 2, total s (WaveField n m v i (max n i + 2)) r = ↑((s.n ^ 2).descFactorial (max n i)) * average fun ρ => ((∑ j, B ρ (ρ i) j) r).re
  rw [(total_chain (WaveEnergy.eq_1 n m v)).trans (sum_below_congr rfl field),
    Reaches.sum_average (B := fun ρ i => ((∑ j, B ρ i j) r).re)
      (fun _ _ eq => by simp only [reach eq]) (by linarith [s.seven_le])]
  --> ⊢ 0 ≤ ↑((s.n ^ 2).descFactorial n) * average fun ρ => ∑ i, ((∑ j, B ρ i j) r).re
  refine mul_nonneg (Nat.cast_nonneg _) (average_nonneg fun ρ _ => ?_)
  --> ρ : Labels (s.n ^ 2);  x✝ : IsLabelling ρ  ⊢ 0 ≤ ∑ i, ((∑ j, B ρ i j) r).re
  simp only [B, _root_.sum_apply, Complex.re_sum]
  --> ⊢ 0 ≤ ∑ x, ∑ x_1, ∑ x_2 ∈ range (matrix_size m), ∑ i ∈ range (matrix_size m), ((U ρ x x_2 * (E (ρ (matrix_centre m)) x x_1 x_2 i 0 * star (U ρ x_1 i) + E (ρ (matrix_centre m)) x x_1 x_2 i 1 * U ρ x_1 i)) r).re
  exact pos _ r (U ρ · · r)

end MatrixFacts

end Jellium.Calculus

end Calculus.SquareFacts

section Calculus.CrowdingFacts

/-! # The limit on crowding

Two matrices with one row show that the interaction is a softened Coulomb potential, and two more
that a kernel describes a random jump. A certificate may then use the limit on crowding for that
jump, with any sum of squares as the weight. -/

open Finset Numerics Real

namespace Jellium.Calculus

open Ground

/-- The assertions about the interaction, and those on which they rest. -/
structure CrowdingFacts : Prop where
  matrices : MatrixFacts
  /-- The kernel 0 is `c`, and the kernel 1 is integrable. The interaction is their sum. -/
  kernels : kernel_from 0 0 = 1 ∧ kernel_length 0 = 1 ∧ kernel_start 0 = 0 ∧ kernel_from 1 1 = 1
  /-- It lies between `c` and `1 / r`. -/
  soft : node_nonneg (Bond 1 0 0) 0 = 1 ∧ node_nonneg Softness 1 = 1
  positive : 0 < gas_density ∧ 0 < gas_little ∧ 0 < gas_coupling

variable {e : Fin 2 → Point 2} {s : Sample e} {ρ : Labels (s.n ^ 2)} {level low k m v x : ℕ}

theorem kernel_from_eq_one : kernel_from k low = 1 ↔
    k < 262144 ∧ kernel_seed k = 2 ∧ kernel_low k = low ∧ 0 < kernel_length k :=
  one_ne_zero.ite_eq_left_iff

theorem kernel_eq (h : kernel_from k low = 1) :
    kernel k = radial 2 low (kernel_length k) (kernel_weight k) := by
  simp only [kernel, kernel_from_eq_one.1 h]

theorem value_interaction (ρ : Labels (s.n ^ 2)) :
    value s ρ Interaction = s.bond (ρ 1) (ρ 2) softCoulomb.ofReal := by
  simp [Interaction, Height, softCoulomb]

/-- Two electrons can be at any distance. -/
theorem MatrixFacts.kernel_nonneg (h : MatrixFacts) (claim : node_nonneg x m = 1) (f : Point 2 → ℝ)
    (eq : ∀ (s : Sample 0) ρ i j y, ρ 1 = some i → ρ 2 = some j →
      (value s ρ x y).re = f (y i - y j)) (r : Point 2) : 0 ≤ f r := by
  have s : Sample 0 := ⟨7, le_rfl, 0, by simp [IsCurlFree]⟩
  have hρ := isLabelling_labels s.seven_le 1
  --> hρ : IsLabelling (labels 1)
  obtain ⟨i, hi⟩ := hρ.exists_some 1
  --> i : Fin (s.n ^ 2);  hi : labels 1 1 = some i
  obtain ⟨j, hj⟩ := hρ.exists_some 2
  --> j : Fin (s.n ^ 2);  hj : labels 1 2 = some j
  have ne : j ≠ i := by simpa [hi, hj] using hρ.eq_iff (a := 2) (b := 1)
  simpa [eq s _ i j _ hi hj, ne] using h.value_nonneg claim hρ (Pi.single i r)

namespace CrowdingFacts

variable (h : CrowdingFacts)
include h

theorem kernel_zero : kernel 0 = height.ofReal := by
  ext r
  --> r : Point 2  ⊢ (kernel 0) r = (Obs.ofReal height) r
  simp [kernel_eq h.kernels.1, radial, kernel_weight, h.kernels, number_value, mode_two_apply]

theorem softCoulomb_eq : softCoulomb = potential (kernel_length 1) (kernel_weight 1) := by
  rw [softCoulomb, h.kernel_zero, kernel_eq h.kernels.2.2.2]
  --> ⊢ Obs.re (Obs.ofReal height) + Obs.re (radial 2 1 (kernel_length 1) (kernel_weight 1)) = …
  rfl

theorem isSoft : IsSoft softCoulomb := by
  refine isSoft_of_nonneg (fun r => sub_nonneg.1 ?_) fun r => sub_nonneg.1 ?_ <;> revert r
  --> ⊢ ∀ (r : Point 2), 0 ≤ softCoulomb r - height r
  · exact h.matrices.kernel_nonneg h.soft.1 _ (by simp +contextual [softCoulomb, h.kernel_zero])
  --> ⊢ ∀ (r : Point 2), 0 ≤ height r * height r - (1 - height r * height r) * (softCoulomb r * softCoulomb r)
  · exact h.matrices.kernel_nonneg h.soft.2 _
      (by simp +contextual [Softness, Height, h.kernel_zero, value_interaction])

variable (density : gas_density = 2 * π / cellVolume e)
include density

theorem volume_pos : 0 < cellVolume e :=
  (div_pos_iff_of_pos_left two_pi_pos).1 (density ▸ h.positive.1)

theorem isSoftening : IsSoftening e softCoulomb := h.isSoft.isSoftening (h.volume_pos density)

theorem softeningCost_eq :
    softeningCost e softCoulomb = gas_density * (1 - kernel_weight 1 0) / 2 := by
  rw [softeningCost, density, h.softCoulomb_eq,
    (integral_coulombKernel_sub_potential (kernel_from_eq_one.1 h.kernels.2.2.2).2.2.2).2]
  --> ⊢ 2 * π * (1 - kernel_weight 1 0) / (2 * cellVolume e) = 2 * π / cellVolume e * (1 - kernel_weight 1 0) / 2
  ring

/-- The matrices `m` and `m + 1` show that the jump `k` has a nonnegative density and gain. -/
theorem isJumpGain (fits : jump_fits k m = 1) :
    IsJumpGain softCoulomb ⇑((kernel 1).re - (kernel k).re) (2 * π * (1 - kernel_weight k 0)) := by
  obtain ⟨first, second, start, length, dense, gain⟩ := of_flag fits
  --> first : kernel_from k 1 = 1;  second : kernel_from (k + 1) 2 = 1
  --> start : kernel_start (k + 1) = kernel_start k;  length : kernel_length (k + 1) = kernel_length k
  --> dense : node_nonneg (JumpDensity k) m = 1;  gain : node_nonneg (JumpGain k) (m + 1) = 1
  obtain ⟨name, -, -, pos⟩ := kernel_from_eq_one.1 first
  --> name : k < 262144;  pos : 0 < kernel_length k
  have eq : softCoulomb - potential (kernel_length k) (kernel_weight k) =
      (kernel 1).re - (kernel k).re := by
    simp [h.softCoulomb_eq, potential, kernel_eq first, kernel_eq h.kernels.2.2.2]
  have same : kernel_weight (k + 1) = kernel_weight k := by ext; /-> ⊢ kernel_weight (k + 1) x✝ = kernel_weight k x✝ -/ simp only [kernel_weight, start]
  refine eq ▸ isJumpGain_potential (h.isSoftening density) pos (h.matrices.kernel_nonneg dense _ ?_)
    fun r => sub_nonneg.1 (h.matrices.kernel_nonneg gain ⇑(softCoulomb - potential _ _) ?_ r)
  --> ⊢ ∀ (s : Sample 0) (ρ : Labels (s.n ^ 2)) (i j : Fin (s.n ^ 2)) (y : Config 2 (s.n ^ 2)), ρ 1 = some i → ρ 2 = some j → ((value s ρ (JumpDensity k)) y).re = height (y i - y j) ^ 3 + ((radial 2 2 (kernel_length k) (kernel_weight k)) (y i - y j)).re
  · simp +contextual [JumpDensity, Height, h.kernel_zero, (kernel_from_eq_one.1 second).1, same,
      length, kernel_eq second, pow_three]
  --> r : Point 2
  --> ⊢ ∀ (s : Sample 0) (ρ : Labels (s.n ^ 2)) (i j : Fin (s.n ^ 2)) (y : Config 2 (s.n ^ 2)), ρ 1 = some i → ρ 2 = some j → ((value s ρ (JumpGain k)) y).re = (softCoulomb - potential (kernel_length k) (kernel_weight k)) (y i - y j)
  · simp +contextual [eq, JumpGain, name]

omit h in
theorem value_jumpCost (hρ : IsLabelling ρ) (name : k < 262144) {j : ℕ} (hj : j ≤ 7) :
    value s ρ (JumpCost k j) = jumpCost (ρ 1) ((kernel 1).re - (kernel k).re) e s.n
      (2 * π * (1 - kernel_weight k 0)) (ρ j) := by
  simp only [JumpCost, apply_ite (value s ρ), value_negative]
  --> ⊢ (if j = 0 then value s ρ (Times (Number 1) (Minus Unity (Number (kernel_start k)))) else if j = 1 then value s ρ Nought else -value s ρ (Between (JumpGain k) 1 j)) = …
  refine if_congr (hρ.eq_none hj).symm ?_ (if_congr (hρ.eq_iff hj (by simp)).symm value_nought
    (congrArg _ (value_between hρ (by simp [JumpGain, name]) (by simp) hj)))
  --> ⊢ … = (2 * π * (1 - kernel_weight k 0) / cellVolume e) • 1
  simp only [value_times, value_minus, value_unity, value_number, smul_one_mul, ← gas_density.eq_1,
    density, kernel_weight, add_zero]
  --> ⊢ (2 * π / cellVolume e) • (1 - number_value (kernel_start k) • 1) = (2 * π * (1 - number_value (kernel_start k)) / cellVolume e) • 1
  module

/-- **Crowding**, the paper's rule 5. The root `1` makes the jump `k`, and the weight is the form of
the constant matrix `m` in the features `v`. -/
theorem certifies_crowding : Certifies s (Crowding level m v k x) := by
  refine certifies_guard fun ⟨pos, lt, hm, kind, fits⟩ => ?_
  --> x✝ : 0 < level ∧ level < 7 ∧ m < matrix_count ∧ matrix_kind m = 0 ∧ jump_fits k x = 1
  --> pos : 0 < level;  lt : level < 7;  hm : m < matrix_count;  kind : matrix_kind m = 0
  --> fits : jump_fits k x = 1  ⊢ Certifies s (CrowdingParts level m v k (level + 2))
  let T (ρ a) := value s ρ (Within (vector_node v a) level)
  let cost (i j : Charge (s.n ^ 2)) := gas_coupling •
    jumpCost i ((kernel 1).re - (kernel k).re) e s.n (2 * π * (1 - kernel_weight k 0)) j
  refine certifies_of_total (total_charges (CrowdingParts.eq_1 level m v k) lt (fun ρ j =>
    ∑ a ∈ range (matrix_size m), ∑ b ∈ range (matrix_size m),
      matrix_constant m a b • excitation j (cost (ρ 1) j) (T ρ a) (T ρ b))
    (fun ρ σ eq => ?_) fun ρ hρ j hj => ?_) fun ρ hρ => ?_
  --> ρ σ : Labels (s.n ^ 2);  eq : ∀ a ≤ level, ρ a = σ a
  --> ⊢ (fun ρ j => ∑ a ∈ range (matrix_size m), ∑ b ∈ range (matrix_size m), matrix_constant m a b • excitation j (cost (ρ 1) j) (T ρ a) (T ρ b)) ρ = (fun ρ j => ∑ a ∈ range (matrix_size m), ∑ b ∈ range (matrix_size m), matrix_constant m a b • excitation j (cost (ρ 1) j) (T ρ a) (T ρ b)) σ
  · simp only [eq 1 pos, T, reaches_within _ level eq]
  --> ρ : Labels (s.n ^ 2);  hρ : IsLabelling ρ;  j : ℕ;  hj : j ≤ 7
  --> ⊢ value s ρ (CrowdingPart level m v k j) = ∑ a ∈ range (matrix_size m), ∑ b ∈ range (matrix_size m), matrix_constant m a b • excitation (ρ j) (cost (ρ 1) (ρ j)) (T ρ a) (T ρ b)
  · refine (value_table (CrowdingTerms.eq_1 level m v k j)).trans
      (sum_below_congr rfl fun a ha => sum_below_congr rfl fun b hb => ?_)
    --> a : ℕ;  ha : a < matrix_size m;  b : ℕ;  hb : b < matrix_size m
    --> ⊢ value s ρ (CrowdingTerm level m v k j a b) = …
    simp only [CrowdingTerm, value_plus, value_times, value_conjugate hρ, value_derivative hρ hj,
      value_multiple, value_coupled, h.matrices.value_constant hm ha hb two_pos kind, excitation, T,
      value_jumpCost density hρ (kernel_from_eq_one.1 (of_flag fits).1).1 hj,
      smul_one_mul, mul_smul_comm, smul_add, Nat.cast_ofNat, ite_true, cost]
  --> ρ : Labels (s.n ^ 2);  hρ : IsLabelling ρ
  --> ⊢ IsCertified (⇑(axes 2 (s.n ^ 2))) s.potentialEnergy s.drift fun r => ((∑ j, ∑ a ∈ range (matrix_size m), ∑ b ∈ range (matrix_size m), matrix_constant m a b • excitation j (cost (ρ 1) j) (T ρ a) (T ρ b)) r).re
  · obtain ⟨i, hi⟩ := hρ.exists_some 1
    --> i : Fin (s.n ^ 2);  hi : ρ 1 = some i
    exact hi ▸ isCertified_excitation h.positive.2.2.le softCoulomb_neg (h.isJumpGain density fits)
      ((h.matrices.constant m hm).neg_resolve_left kind) _ i

end CrowdingFacts

end Jellium.Calculus

end Calculus.CrowdingFacts

section Calculus.GasFacts

/-! # The data are a certificate

The data are a list of *steps*, of ten kinds. Each step is nonnegative, once we add a rule or an
error of the edge. The checker finds that they add up to the energy minus the bound. So they are a
certificate in the sense of `Ground.Theorem`, which gives the lower bound. We need know nothing of
the features and multipliers that the steps contain, so a better certificate needs no new proof.

| `step_rule` | in the paper's section 2                | why it is sound                       |
|-------------|-----------------------------------------|---------------------------------------|
| 0           | rule 1: parts                           | `certifies_parts`                     |
| 1           | rules 2 and 3: Riccati, and definitions | `certifies_equation`                  |
| 2           | (only the algebra of kernels)           | `value_identity`                      |
| 3           | the forms `Q` on electrons and pairs    | `total_square_nonneg`                 |
| 4           | rule 8: Schwarz                         | `total_schwarz_nonneg`                |
| 5           | rules 4, 6 and 7: waves and stars       | `total_wave_nonneg`                   |
| 6           | rule 5: crowding                        | `certifies_crowding`                  |
| 7           | the forms `Q` on triangles              | `LemmasHold`, assumed until later     |
| 8, 9        | the edge                                | `holds_edgeEnergy`, `holds_edgeField` |

A step is minus the paper's rule, since we put it on the other side of the identity. Our unit of
length is the paper's `R`, and `gas_bound` is its `μ R²`.

If you have come straight here: the checker codes each polynomial as a natural number `x`, and
functions with capitals, such as `Plus` and `Step`, build those codes. A sample `s` has a size and a
drift, and `total s x r` is the sum over its electrons that `x` stands for, at the positions `r`. -/

open Finset MeasureTheory Numerics Real

namespace Jellium.Calculus

open Ground

/-- All the assertions, except those that prove lemmas. -/
structure GasFacts : Prop where
  ledger : LedgerFacts
  stars : StarFacts
  crowding : CrowdingFacts
  /-- The long identity says that the steps add up to twice the energy's excess over the bound. -/
  identity : ledger_node = Minus Excess (Steps 0 step_count)

variable {e : Fin 2 → Point 2} {i k p q w x y : ℕ}

variable (e) in
/-- The total of `x` is nonnegative, once we add a rule and an error of the edge. -/
def Holds (x : ℕ) : Prop := ∃ error, IsEdgeError e error ∧ ∀ s : Sample e,
  IsCertified (axes 2 _) s.potentialEnergy s.drift fun r => total s x r + error s.n r

theorem Holds.of_certifies (h : ∀ {s : Sample e}, Certifies s x) : Holds e x :=
  ⟨_, .zero, fun _ => h.mono fun _ => (add_zero _).ge⟩

theorem Holds.nought : Holds e Nought := .of_certifies (.of_nonneg fun _ => total_nought.ge)

theorem Holds.plus : Holds e x → Holds e y → Holds e (Plus x y)
  | ⟨_, first, hx⟩, ⟨_, second, hy⟩ =>
    ⟨_, first.add second, fun s => ((hx s).add (hy s)).mono fun _ => by rw [total_plus]; /-> ⊢ total s x x✝ + w✝¹ s.n x✝ + (total s y x✝ + w✝ s.n x✝) ≤ total s x x✝ + total s y x✝ + (w✝¹ s.n x✝ + w✝ s.n x✝) -/ linarith⟩

theorem Holds.ite {P : Prop} [Decidable P] (hx : P → Holds e x) (hy : Holds e y) :
    Holds e (if P then x else y) :=
  iteInduction hx fun _ => hy

theorem BulkNonneg.holds {F} (h : BulkNonneg (e := e) F) (eq : ∀ s r, F s r = total s x r) :
    Holds e x :=
  h.imp fun _ h => ⟨h.1, fun s => .of_nonneg fun r => eq s r ▸ h.2 s r⟩

theorem total_excess (s : Sample e) (r) : total s Excess r =
    ∑ a, s.drift a r ^ 2 + 2 * (s.potentialEnergy r - s.n ^ 2 * gas_bound) := by
  rw [kinetic_eq_average, smul_apply, jellium_eq_average s softCoulomb_neg]
  have hρ := isLabelling_labels s.seven_le
  --> hρ : ∀ (σ : Equiv.Perm (Fin (s.n ^ 2))), IsLabelling (labels σ)  ⊢ (long)
  simp only [Excess, Coupled, total_plus, total_minus, total_summed, Nat.descFactorial_one,
    total_times fun _ => value_number]
  simp [total, average, value_between (hρ _) value_interaction, value_interaction, ← mul_expect,
    gas_bound, gas_coupling, -Nat.descFactorial_succ]
  ring

/-- The four kinds of identity between kernels are true. -/
theorem ProfileFacts.value_identity (h : ProfileFacts) {s : Sample e} {ρ : Labels (s.n ^ 2)}
    (hρ : IsLabelling ρ) : value s ρ (Identity k x y p) = 0 := by
  simp [Identity, apply_ite (value s ρ), value_leibniz hρ, value_blend, h.value_reversal hρ,
    value_origin hρ]

section

variable (density : gas_density = 2 * π / cellVolume e)
include density

/-! ## The edge of the sample -/

/-- `Ambient` is the field that an infinite background would have, for an integrable kernel. -/
theorem exists_ambient (fits : kernel_integrable k p q = 1) : k < 262144 ∧
    Integrable (jet p q (kernel k)) ∧ ∃ m : ℝ, ∫ r, jet p q (kernel k) r = m ∧
      ∀ (s : Sample e) ρ, value s ρ (Ambient k p q) = (m / cellVolume e) • 1 := by
  obtain ⟨seed, decays⟩ := of_flag fits
  --> seed : kernel_from k (kernel_low k) = 1;  decays : 2 ≤ 2 * kernel_low k + p + q
  obtain ⟨name, -, -, pos⟩ := kernel_from_eq_one.1 seed
  --> name : k < 262144;  pos : 0 < kernel_length k
  obtain ⟨int, mass⟩ := kernel_eq seed ▸ integral_jet_radial p q (kernel_weight k) decays pos
  --> int : Integrable (⇑((jet p q) (kernel k))) volume
  --> mass : ∫ (r : Point 2), ((jet p q) (kernel k)) r = ↑(if p + q = 0 ∧ kernel_low k = 1 then 2 * π * kernel_weight k 0 else 0)
  refine ⟨name, int, _, mass, fun s ρ => ?_⟩
  --> s : Sample e;  ρ : Labels (s.n ^ 2)
  --> ⊢ value s ρ (Ambient k p q) = ((if p + q = 0 ∧ kernel_low k = 1 then 2 * π * kernel_weight k 0 else 0) / cellVolume e) • 1
  rw [Ambient]
  --> ⊢ value s ρ (if p + q = 0 ∧ kernel_low k = 1 then Times (Number 1) (Number (kernel_start k)) else Nought) = …
  split_ifs
  --> h✝ : p + q = 0 ∧ kernel_low k = 1
  --> ⊢ value s ρ (Times (Number 1) (Number (kernel_start k))) = (2 * π * kernel_weight k 0 / cellVolume e) • 1
  · simp only [value_times, value_number, ← gas_density.eq_1, density, smul_one_mul, kernel_weight,
      add_zero]
    --> ⊢ (2 * π / cellVolume e) • number_value (kernel_start k) • 1 = (2 * π * number_value (kernel_start k) / cellVolume e) • 1
    module
  --> h✝ : ¬(p + q = 0 ∧ kernel_low k = 1)  ⊢ value s ρ Nought = (0 / cellVolume e) • 1
  · rw [value_nought, zero_div, zero_smul]

/-- For an integrable kernel, a step may replace the background's own energy by that of the bulk. -/
theorem CrowdingFacts.holds_edgeEnergy (h : CrowdingFacts) : Holds e (EdgeEnergy k p q i) := by
  refine .ite (fun fits => ?_) .nought
  --> fits : kernel_integrable k p q = 1
  --> ⊢ Holds e (Times (Scalar i) (Minus (Summed 0 (Between (Bond k p q) 0 0)) (Summed 1 (Ambient k p q))))
  obtain ⟨name, int, m, mass, eq⟩ := exists_ambient density fits
  --> name : k < 262144;  int : Integrable (⇑((jet p q) (kernel k))) volume;  m : ℝ
  --> mass : ∫ (r : Point 2), ((jet p q) (kernel k)) r = ↑m
  --> eq : ∀ (s : Sample e) (ρ : Labels (s.n ^ 2)), value s ρ (Ambient k p q) = (m / cellVolume e) • 1
  refine (bulkNonneg_background (h.volume_pos density) int mass (scalar_value i)).holds
    fun s r => ?_
  --> s : Sample e;  r : Config 2 (s.n ^ 2)
  --> ⊢ scalar_value i * ((((s.bond none none) ((jet p q) (kernel k))) r).re - ↑s.n ^ 2 * (m / cellVolume e)) = total s … r
  rw [total_times fun _ => value_scalar, total_minus, total_summed, total_summed]
  --> ⊢ … = scalar_value i * (↑((s.n ^ 2).descFactorial 0) * total s (Between (Bond k p q) 0 0) r - ↑((s.n ^ 2).descFactorial 1) * total s (Ambient k p q) r)
  simp [total, average, eq,
    value_between (isLabelling_labels s.seven_le _) fun _ => value_bond name]

/-- It may do the same with the background's field, if it spares a little of two squares. -/
theorem CrowdingFacts.holds_edgeField (h : CrowdingFacts) : Holds e (EdgeField k p q i x w) := by
  refine .ite (fun fits => ?_) .nought
  --> fits : kernel_integrable k p q = 1
  --> ⊢ Holds e (Summed 1 (Plus (Times (Number 2) (Plus (Intensity x) (Intensity (Times w w)))) (Times (Scalar i) (Times (Times x w) (Minus (Between (Bond k p q) 1 0) (Ambient k p q))))))
  obtain ⟨name, int, m, mass, eq⟩ := exists_ambient density fits
  --> name : k < 262144;  int : Integrable (⇑((jet p q) (kernel k))) volume;  m : ℝ
  --> mass : ∫ (r : Point 2), ((jet p q) (kernel k)) r = ↑m
  --> eq : ∀ (s : Sample e) (ρ : Labels (s.n ^ 2)), value s ρ (Ambient k p q) = (m / cellVolume e) • 1
  refine (bulkNonneg_ambient int mass h.positive.2.1 (scalar_value i) (value · · x)
    (value · · w)).holds fun s r => ?_
  --> s : Sample e;  r : Config 2 (s.n ^ 2)
  --> ⊢ (↑(s.n ^ 2) * average fun ρ => ((gas_little • (value s ρ x * star (value s ρ x) + value s ρ w * value s ρ w * star (value s ρ w * value s ρ w)) + scalar_value i • (value s ρ x * value s ρ w * ((s.bond (ρ 1) none) ((jet p q) (kernel k)) - (m / cellVolume e) • 1))) r).re) = total s … r
  have hρ := isLabelling_labels s.seven_le
  --> hρ : ∀ (σ : Equiv.Perm (Fin (s.n ^ 2))), IsLabelling (labels σ)
  rw [total_summed, Nat.descFactorial_one]
  --> ⊢ … = ↑(s.n ^ 2) * total s … r
  simp only [total, average, value_plus, value_times, value_minus, value_scalar, value_number, eq,
    value_intensity (hρ _), value_between (hρ _) fun _ => value_bond name, smul_one_mul,
    Nat.one_le_ofNat, zero_le, labels_zero, gas_little]

/-! ## The certificate -/

variable (h : GasFacts) (lemmas : LemmasHold)
include h lemmas

/-- **Each kind of step is sound.** Only three of them need a rule. -/
theorem GasFacts.holds_step (n : ℕ) : Holds e (Step n) := by
  have matrices := h.crowding.matrices
  --> matrices : MatrixFacts
  have rule {k x y} (hx : ∀ {s : Sample e}, Certifies s x) (hy : Holds e y) :
    Holds e (if step_rule n = k then x else y) := .ite (fun _ => .of_certifies hx) hy
  have nonneg {k x y} (hx : ∀ {s : Sample e} {r}, 0 ≤ total s x r) :=
    @rule k x y (.of_nonneg fun _ => hx)
  --> nonneg : ∀ {k x y : ℕ}, (∀ {s : Sample e} {r : Config 2 (s.n ^ 2)}, 0 ≤ total s x r) → Holds e y → Holds e (if step_rule n = k then x else y)
  refine rule (certifies_parts (by omega) (by omega)) ?_
  refine rule certifies_equation ?_
  refine nonneg (total_nonneg fun ρ hρ => by simp [matrices.profiles.value_identity hρ]) ?_
  refine nonneg (total_summed_nonneg matrices.total_square_nonneg) ?_
  refine nonneg matrices.total_schwarz_nonneg ?_
  refine nonneg (matrices.total_wave_nonneg h.stars) ?_
  refine rule (h.crowding.certifies_crowding density) ?_
  refine nonneg (total_summed_nonneg (total_guard_nonneg (lemmas _ · _ _))) ?_
  --> ⊢ Holds e (if step_rule n = 8 then EdgeEnergy ((fun i => step_arg n i) 0) ((fun i => step_arg n i) 1) ((fun i => step_arg n i) 2) ((fun i => step_arg n i) 3) else EdgeField ((fun i => step_arg n i) 0) ((fun i => step_arg n i) 1) ((fun i => step_arg n i) 2) ((fun i => step_arg n i) 3) ((fun i => step_arg n i) 4) ((fun i => step_arg n i) 5))
  exact .ite (fun _ => h.crowding.holds_edgeEnergy density) (h.crowding.holds_edgeField density)

theorem GasFacts.holds_steps (first count : ℕ) : Holds e (Steps first count) := by
  fun_induction Steps first count
  --> ⊢ Holds e Nought
  exacts [.nought, h.holds_step density lemmas _, .plus ‹_› ‹_›]

/-- **The steps are a certificate**, since they add up to the energy minus the bound. -/
theorem GasFacts.hasCertificate : HasCertificate e softCoulomb gas_coupling gas_bound := by
  obtain ⟨error, edge, steps⟩ := h.holds_steps density lemmas 0 step_count
  --> error : (n : ℕ) → Config 2 (n ^ 2) → ℝ;  edge : IsEdgeError e error
  --> steps : ∀ (s : Sample e), IsCertified (⇑(axes 2 (s.n ^ 2))) s.potentialEnergy s.drift fun r => total s (Steps 0 step_count) r + error s.n r
  refine ⟨_, edge.const_mul one_half_pos.le, Filter.eventually_atTop.2 ⟨7, ?_⟩⟩
  --> ⊢ ∀ (b : ℕ), 7 ≤ b → ∀ (v : Fin (b ^ 2) × Fin 2 → Obs (Config 2 (b ^ 2)) ℝ), IsCurlFree (⇑(axes 2 (b ^ 2))) v → ∃ rules, IsRule (⇑(axes 2 (b ^ 2))) (gas_coupling • jellium (backgroundCharge e b) (b ^ 2) softCoulomb) v rules ∧ ∀ (x : Config 2 (b ^ 2)), ↑b ^ 2 * gas_bound - 1 / 2 * error b x ≤ (∑ a, (v a) x ^ 2) / 2 + (gas_coupling • jellium (backgroundCharge e b) (b ^ 2) softCoulomb) x + rules x
  intro n large v curl
  --> n : ℕ;  large : 7 ≤ n;  v : Fin (n ^ 2) × Fin 2 → Obs (Config 2 (n ^ 2)) ℝ
  --> curl : IsCurlFree (⇑(axes 2 (n ^ 2))) v
  --> ⊢ ∃ rules, IsRule (⇑(axes 2 (n ^ 2))) (gas_coupling • jellium (backgroundCharge e n) (n ^ 2) softCoulomb) v rules ∧ ∀ (x : Config 2 (n ^ 2)), ↑n ^ 2 * gas_bound - 1 / 2 * error n x ≤ (∑ a, (v a) x ^ 2) / 2 + (gas_coupling • jellium (backgroundCharge e n) (n ^ 2) softCoulomb) x + rules x
  let s : Sample e := ⟨n, large, v, curl⟩
  obtain ⟨rules, valid, le⟩ := (steps s).const_mul one_half_pos.le
  --> rules : Obs (Config 2 (s.n ^ 2)) ℝ
  --> valid : IsRule (⇑(axes 2 (s.n ^ 2))) s.potentialEnergy s.drift rules
  --> le : ∀ (x : Config 2 (s.n ^ 2)), 0 ≤ (fun x => 1 / 2 * (total s (Steps 0 step_count) x + error s.n x)) x + rules x
  refine ⟨rules, valid, fun r => ?_⟩
  --> r : Config 2 (n ^ 2)
  --> ⊢ ↑n ^ 2 * gas_bound - 1 / 2 * error n r ≤ (∑ a, (v a) r ^ 2) / 2 + … r + rules r
  have identity : total s Excess r - total s (Steps 0 step_count) r = 0 := by
    rw [← total_minus, ← h.identity, h.ledger.total_eq_zero]
  linear_combination le r - identity / 2 + total_excess s r / 2

end

/-- **The lower bound**, for any cell in the plane and any symmetry. The data give the density in a
unit of length of their own, so the cell fixes that unit, `gas_height`. By `le`, a certificate
serves the density for which it was made, and every higher one. -/
theorem GasFacts.allStatesAtLeast (h : GasFacts) (lemmas : LemmasHold) (he : 0 < cellVolume e)
    {a : ℝ} (le : gas_height (cellVolume e) ≤ gas_coupling) (lt : a < gas_energy (cellVolume e)) :
    AllStatesAtLeast e a := by
  have pos := h.crowding.positive.1
  --> pos : 0 < gas_density
  have hR : 0 < gas_height (cellVolume e) := sqrt_pos.2 (by positivity)
  have density : gas_density = 2 * π / cellVolume ((gas_height (cellVolume e))⁻¹ • e) := by
    rw [cellVolume_smul (inv_pos.2 hR), inv_pow, gas_height, sq_sqrt (by positivity)]
    --> ⊢ gas_density = 2 * π / ((cellVolume e * gas_density / (2 * π))⁻¹ * cellVolume e)
    field
  rw [gas_energy, ← h.crowding.softeningCost_eq density] at lt
  --> lt : a < (gas_bound / gas_coupling - softeningCost ((gas_height (cellVolume e))⁻¹ • e) ⇑softCoulomb) / gas_height (cellVolume e)
  rw [← smul_inv_smul₀ hR.ne' e]
  --> ⊢ AllStatesAtLeast (gas_height (cellVolume e) • (gas_height (cellVolume e))⁻¹ • e) a
  exact (h.hasCertificate density lemmas).allStatesAtLeast le_rfl (h.crowding.volume_pos density)
    (h.crowding.isSoftening density) hR le lt

/-- So it holds for electrons, whatever their spins. -/
theorem GasFacts.energyAtLeast (h : GasFacts) (lemmas : LemmasHold) (he : 0 < cellVolume e)
    (up : ℕ → ℕ) {a : ℝ} (le : gas_height (cellVolume e) ≤ gas_coupling)
    (lt : a < gas_energy (cellVolume e)) : EnergyAtLeast e up a :=
  (h.allStatesAtLeast lemmas he le lt).energyAtLeast up

end Jellium.Calculus

end Calculus.GasFacts

/-! # Part 9. Reading the certificate on triangles

It remains to show that the paper's forms `Q₃` and `Q₃′` are positive on every triangle. That is the
last theorem of this part, and a reader who wants only the physics can take it on trust.

We call those forms the *lemmas*, their features the *rows*, and their real entries the *parts*. A
part is a combination of the real or imaginary parts of a few *views*, and each view has the shape

  `curve r₀ * curve r₁ * curve r₂ * ∑ group, twist * ∑ slot, weight * curve near * curve far`.

Here `r₀ ≤ r₁ ≤ r₂` are the sides, and `near ≤ far` are two of them. A *curve* is a known function
of one side, and a *twist* one of the angles, times some decay. The weights come from the
certificate's multipliers, and there may be millions of them.

The matrices are nearly singular, and their terms are far larger than their sums. But the error of
interpolation falls exponentially with the number of nodes, so crude bounds on the terms are enough.
Here is the plan. Each line has a few words of its own, most of which name work that can be shared.

1. Put the forms in that shape, exactly (`TripleFacts`, `TreeFacts`, `View`, `ViewFacts`). A term of
   a form is a *slab*, and its coefficient is a *tree*. The six orders of the corners make six views
   of each tree.
2. Cover all triangles by boxes of coordinates, the *patches* (`ChartFacts`).
3. On each patch, replace the curves by polynomials, and round the weights (`Proxy`).
4. Bound the error of interpolating the parts, by their size on complex triangles (`Rectangle`,
   `ChartFacts`, `SheafFacts`). We cut those into *zones*. A term without its weight is an *ear*,
   and we bound each ear once for all the views.
5. Evaluate the parts on a *mesh* of nodes, and find their Chebyshev series (`FixedFacts`,
   `CircuitFacts`, `MeshFacts`, `Shelves`). This is done in integers, or *words*. The *strands* and
   *twigs* are the inner sums of the formula above.
6. Change the basis of the rows, so that the main null vector hardly turns (`ShearFacts`).
7. Write that series as an average of constant matrices, one axis at a time (`CombFacts`,
   `CubeFacts`), and factorise each of them (`GramFacts`).

Every error is a *debt*, which is taken from the diagonal before the factorisation. `PatchFacts`
adds them up. The sections for 6 and 7 come first, since they need nothing about triangles.
-/

section Triangle.FixedFacts

/-! # Fixed-point arithmetic

The checker multiplies natural numbers ten times faster than real ones, so the largest computations
store a number of `[-1, 1]` as an integer from `0` to `2 ^ 57`. Here we bound the rounding errors,
in units of the last place. Results outside that range are clipped, which is harmless as long as the
exact result is inside. -/

open Finset Numerics Real

namespace Jellium.Triangle

open Calculus

/-- `a` stands for `x`, up to `ε` units in the last place, and `x` is at most `B`. -/
structure Near (a : ℕ) (x B ε : ℝ) : Prop where
  le : a ≤ 2 * fixed_one
  size : |x| ≤ B
  error : |fixed_value a - x| ≤ ε / fixed_one

variable {a b n : ℕ} {x y B C ε δ : ℝ}

theorem cast_fixed_one : (fixed_one : ℝ) = 2 ^ 56 := by norm_num [fixed_one]

theorem fixed_value_eq : fixed_value a = a / 2 ^ 56 - 1 := by rw [fixed_value, cast_fixed_one]

theorem abs_fixed_value_le : |fixed_value a| ≤ 1 ↔ a ≤ 2 * fixed_one := by
  rw [← Nat.cast_le (α := ℝ), Nat.cast_mul, cast_fixed_one, fixed_value_eq, abs_le, Nat.cast_two]
  --> ⊢ -1 ≤ ↑a / 2 ^ 56 - 1 ∧ ↑a / 2 ^ 56 - 1 ≤ 1 ↔ ↑a ≤ 2 * 2 ^ 56
  exact ⟨fun h => by linarith, fun h => by constructor <;> linarith [a.cast_nonneg (α := ℝ)]⟩

theorem near_self (h : a ≤ 2 * fixed_one) : Near a (fixed_value a) 1 0 :=
  ⟨h, abs_fixed_value_le.2 h, by simp⟩

theorem Near.mono (h : Near a x B ε) (eq : x = y) (hB : B ≤ C) (hε : ε ≤ δ) : Near a y C δ :=
  eq ▸ ⟨h.le, h.size.trans hB, h.error.trans (by gcongr)⟩

/-- Bisection finds the integer part of `x`, if that is among the `2 ^ k` numbers from `low`. -/
theorem fixed_search_spec (k low : ℕ) : fixed_search x low (2 ^ k / 2) < low + 2 ^ k ∧
    (low ≤ x → fixed_search x low (2 ^ k / 2) ≤ x) ∧
      ∀ y ≤ x, y ≤ (low + 2 ^ k : ℕ) → y ≤ fixed_search x low (2 ^ k / 2) + 1 := by
  induction k generalizing low with rw [fixed_search]
  | zero => simp
  | succ k ih =>
    --> ih : ∀ (low : ℕ), fixed_search x low (2 ^ k / 2) < low + 2 ^ k ∧ (↑low ≤ x → ↑(fixed_search x low (2 ^ k / 2)) ≤ x) ∧ ∀ y ≤ x, y ≤ ↑(low + 2 ^ k) → y ≤ ↑(fixed_search x low (2 ^ k / 2)) + 1
    --> ⊢ (long)
    rw [pow_succ, Nat.mul_div_cancel _ two_pos, ite_eq_right (by positivity), mul_two, ← add_assoc]
    --> ⊢ fixed_search x (if x < ↑(low + 2 ^ k) then low else low + 2 ^ k) (2 ^ k / 2) < low + 2 ^ k + 2 ^ k ∧ (↑low ≤ x → ↑(fixed_search x (if x < ↑(low + 2 ^ k) then low else low + 2 ^ k) (2 ^ k / 2)) ≤ x) ∧ ∀ y ≤ x, y ≤ ↑(low + 2 ^ k + 2 ^ k) → y ≤ ↑(fixed_search x (if x < ↑(low + 2 ^ k) then low else low + 2 ^ k) (2 ^ k / 2)) + 1
    split_ifs with lt
    --> lt : x < ↑(low + 2 ^ k)
    --> ⊢ fixed_search x low (2 ^ k / 2) < low + 2 ^ k + 2 ^ k ∧ (↑low ≤ x → ↑(fixed_search x low (2 ^ k / 2)) ≤ x) ∧ ∀ y ≤ x, y ≤ ↑(low + 2 ^ k + 2 ^ k) → y ≤ ↑(fixed_search x low (2 ^ k / 2)) + 1
    · exact ⟨(ih low).1.trans_le le_self_add, (ih low).2.1,
        fun y hy _ => (ih low).2.2 y hy (hy.trans lt.le)⟩
    --> lt : ¬x < ↑(low + 2 ^ k)
    --> ⊢ fixed_search x (low + 2 ^ k) (2 ^ k / 2) < low + 2 ^ k + 2 ^ k ∧ (↑low ≤ x → ↑(fixed_search x (low + 2 ^ k) (2 ^ k / 2)) ≤ x) ∧ ∀ y ≤ x, y ≤ ↑(low + 2 ^ k + 2 ^ k) → y ≤ ↑(fixed_search x (low + 2 ^ k) (2 ^ k / 2)) + 1
    · exact ⟨(ih _).1, fun _ => (ih _).2.1 (not_lt.1 lt), (ih _).2.2⟩

/-- Rounding costs one unit. The odd offset keeps the checker's comparisons away from ties. -/
theorem near_round (h : |x| ≤ 1) : Near (fixed_round x) x |x| 1 := by
  obtain ⟨lt, below, above⟩ := fixed_search_spec (x := (x + 1) * fixed_one + 0.4142135623) 57 0
  --> lt : fixed_search ((x + 1) * ↑fixed_one + 0.4142135623) 0 (2 ^ 57 / 2) < 0 + 2 ^ 57
  --> below : ↑0 ≤ (x + 1) * ↑fixed_one + 0.4142135623 → ↑(fixed_search ((x + 1) * ↑fixed_one + 0.4142135623) 0 (2 ^ 57 / 2)) ≤ (x + 1) * ↑fixed_one + 0.4142135623
  --> above : ∀ y ≤ (x + 1) * ↑fixed_one + 0.4142135623, y ≤ ↑(0 + 2 ^ 57) → y ≤ ↑(fixed_search ((x + 1) * ↑fixed_one + 0.4142135623) 0 (2 ^ 57 / 2)) + 1
  rw [show 2 ^ 57 / 2 = fixed_one by norm_num [fixed_one], ← fixed_round.eq_1] at lt below above
  --> lt : fixed_round x < 0 + 2 ^ 57
  --> below : ↑0 ≤ (x + 1) * ↑fixed_one + 0.4142135623 → ↑(fixed_round x) ≤ (x + 1) * ↑fixed_one + 0.4142135623
  --> above : ∀ y ≤ (x + 1) * ↑fixed_one + 0.4142135623, y ≤ ↑(0 + 2 ^ 57) → y ≤ ↑(fixed_round x) + 1
  refine ⟨by rw [fixed_one]; omega, le_rfl, ?_⟩
  --> ⊢ |fixed_value (fixed_round x) - x| ≤ 1 / ↑fixed_one
  simp only [fixed_value_eq, cast_fixed_one, abs_le] at *
  --> h : -1 ≤ x ∧ x ≤ 1
  --> below : ↑0 ≤ (x + 1) * 2 ^ 56 + 0.4142135623 → ↑(fixed_round x) ≤ (x + 1) * 2 ^ 56 + 0.4142135623
  --> above : ∀ y ≤ (x + 1) * 2 ^ 56 + 0.4142135623, y ≤ ↑(0 + 2 ^ 57) → y ≤ ↑(fixed_round x) + 1
  --> ⊢ -(1 / 2 ^ 56) ≤ ↑(fixed_round x) / 2 ^ 56 - 1 - x ∧ ↑(fixed_round x) / 2 ^ 56 - 1 - x ≤ 1 / 2 ^ 56
  specialize below (by push_cast; /-> ⊢ 0 ≤ (x + 1) * 2 ^ 56 + 0.4142135623 -/ linarith)
  --> below : ↑(fixed_round x) ≤ (x + 1) * 2 ^ 56 + 0.4142135623
  specialize above ((x + 1) * 2 ^ 56) (by linarith) (by push_cast; /-> ⊢ (x + 1) * 2 ^ 56 ≤ 144115188075855872 -/ linarith)
  --> above : (x + 1) * 2 ^ 56 ≤ ↑(fixed_round x) + 1
  constructor <;> linarith

theorem Near.neg (h : Near a x B ε) : Near (2 * fixed_one - a) (-x) B ε := by
  refine ⟨Nat.sub_le .., (abs_neg x).trans_le h.size, h.error.trans_eq' (abs_eq_abs.2 (.inr ?_))⟩
  --> ⊢ fixed_value a - x = -(fixed_value (2 * fixed_one - a) - -x)
  push_cast [fixed_value, h.le, cast_fixed_one]
  --> ⊢ ↑a / 2 ^ 56 - 1 - x = -((2 * 2 ^ 56 - ↑a) / 2 ^ 56 - 1 - -x)
  ring

/-- A product is made of half words. Dropping the lowest ones costs two units. -/
theorem Near.minus (h : Near a x B ε) (h' : Near b y C δ) :
    Near (fixed_minus a b) (-(x * y)) (B * C) (ε + B * δ + 2) := by
  obtain ⟨ha, hb⟩ := And.intro h.le h'.le
  --> ha : a ≤ 2 * fixed_one;  hb : b ≤ 2 * fixed_one
  have product : a * b = 2 ^ 56 * (a / 2 ^ 28 * (b / 2 ^ 28)) + 2 ^ 28 *
      (a / 2 ^ 28 * (b % 2 ^ 28) + a % 2 ^ 28 * (b / 2 ^ 28)) + a % 2 ^ 28 * (b % 2 ^ 28) := by
    conv_lhs => rw [← a.div_add_mod (2 ^ 28), ← b.div_add_mod (2 ^ 28)]
    --> ⊢ (2 ^ 28 * (a / 2 ^ 28) + a % 2 ^ 28) * (2 ^ 28 * (b / 2 ^ 28) + b % 2 ^ 28) = …
    ring
  have small := Nat.mul_lt_mul'' (a.mod_lt (Nat.two_pow_pos 28)) (b.mod_lt (Nat.two_pow_pos 28))
  --> small : a % 2 ^ 28 * (b % 2 ^ 28) < 2 ^ 28 * 2 ^ 28
  obtain ⟨le, bounds⟩ : fixed_minus a b ≤ 2 * fixed_one ∧
      2 ^ 56 * (a + b) ≤ a * b + 2 ^ 56 * fixed_minus a b ∧
        a * b + 2 ^ 56 * fixed_minus a b ≤ 2 ^ 56 * (a + b + 2) := by
    have := mul_add_mul_le_mul_add_mul ha hb
    --> this : a * (2 * fixed_one) + 2 * fixed_one * b ≤ a * b + 2 * fixed_one * (2 * fixed_one)
    have := Nat.mul_le_mul_left a hb
    --> this : a * b ≤ a * (2 * fixed_one)
    have := Nat.mul_le_mul_right b ha
    --> this : a * b ≤ 2 * fixed_one * b
    simp only [fixed_minus, fixed_one, Nat.reducePow] at *
    --> ha : a ≤ 2 * 72057594037927936;  hb : b ≤ 2 * 72057594037927936
    --> product : a * b = 72057594037927936 * (a / 268435456 * (b / 268435456)) + 268435456 * (a / 268435456 * (b % 268435456) + a % 268435456 * (b / 268435456)) + a % 268435456 * (b % 268435456)
    --> small : a % 268435456 * (b % 268435456) < 268435456 * 268435456
    --> this✝¹ : a * (2 * 72057594037927936) + 2 * 72057594037927936 * b ≤ a * b + 2 * 72057594037927936 * (2 * 72057594037927936)
    --> this✝ : a * b ≤ a * (2 * 72057594037927936);  this : a * b ≤ 2 * 72057594037927936 * b  ⊢ (long)
    omega
  -- So the product of the stored numbers is right to two units. The rest is their own error.
  have rounding :
      |-fixed_value (fixed_minus a b) - fixed_value a * fixed_value b| ≤ 2 / fixed_one := by
    rify at bounds
    --> bounds : 2 ^ 56 * (↑a + ↑b) ≤ ↑a * ↑b + 2 ^ 56 * ↑(fixed_minus a b) ∧ ↑a * ↑b + 2 ^ 56 * ↑(fixed_minus a b) ≤ 2 ^ 56 * (↑a + ↑b + 2)
    simp only [fixed_value_eq, cast_fixed_one, abs_le]
    --> ⊢ -(2 / 2 ^ 56) ≤ -(↑(fixed_minus a b) / 2 ^ 56 - 1) - (↑a / 2 ^ 56 - 1) * (↑b / 2 ^ 56 - 1) ∧ -(↑(fixed_minus a b) / 2 ^ 56 - 1) - (↑a / 2 ^ 56 - 1) * (↑b / 2 ^ 56 - 1) ≤ 2 / 2 ^ 56
    constructor <;> linarith
  have nonneg := (abs_nonneg x).trans h.size
  --> nonneg : 0 ≤ B
  refine ⟨le, by grw [abs_neg, abs_mul, h.size, h'.size], ?_⟩
  --> ⊢ |fixed_value (fixed_minus a b) - -(x * y)| ≤ (ε + B * δ + 2) / ↑fixed_one
  rw [abs_sub_comm, neg_sub_comm]
  --> ⊢ |-fixed_value (fixed_minus a b) - x * y| ≤ (ε + B * δ + 2) / ↑fixed_one
  grw [abs_sub_le _ (fixed_value a * fixed_value b), rounding, abs_sub_le _ (x * fixed_value b),
    ← sub_mul, ← mul_sub, abs_mul, abs_mul, abs_fixed_value_le.2 hb, h.size, h.error, h'.error]
  --> ⊢ 2 / ↑fixed_one + (ε / ↑fixed_one * 1 + B * (δ / ↑fixed_one)) ≤ (ε + B * δ + 2) / ↑fixed_one
  exact le_of_eq (by ring)

theorem Near.times (h : Near a x B ε) (h' : Near b y C δ) :
    Near (fixed_times a b) (x * y) (B * C) (ε + B * δ + 2) := neg_neg (x * y) ▸ (h.minus h').neg

theorem Near.power (h : Near a x 1 ε) (n : ℕ) : Near (fixed_power a n) (x ^ n) 1 (n * (ε + 2)) := by
  induction n with
  | zero =>
    --> ⊢ Near (fixed_power a 0) (x ^ 0) 1 (↑0 * (ε + 2))
    rw [fixed_power, ite_eq_left rfl]
    --> ⊢ Near 144115188075855872 (x ^ 0) 1 (↑0 * (ε + 2))
    exact (near_self le_rfl).mono (by norm_num [fixed_value, cast_fixed_one]) le_rfl (by simp)
  | succ n ih =>
    --> ih : Near (fixed_power a n) (x ^ n) 1 (↑n * (ε + 2))
    --> ⊢ Near (fixed_power a (n + 1)) (x ^ (n + 1)) 1 (↑(n + 1) * (ε + 2))
    rw [fixed_power, ite_eq_right n.succ_ne_zero, Nat.add_sub_cancel, pow_succ]
    --> ⊢ Near (fixed_times (fixed_power a n) a) (x ^ n * x) 1 (↑(n + 1) * (ε + 2))
    exact (ih.times h).mono rfl (one_mul 1).le (by push_cast; /-> ⊢ ↑n * (ε + 2) + 1 * ε + 2 ≤ (↑n + 1) * (ε + 2) -/ linarith)

theorem near_power (h : x ∈ Set.Icc 0 1) (n : ℕ) :
    Near (fixed_power (fixed_round x) n) (x ^ n) 1 (3 * n) :=
  have le := (abs_of_nonneg h.1).trans_le h.2
  (((near_round le).mono rfl le le_rfl).power n).mono rfl le_rfl (by linarith)

/-- A sum is near any number of `[-1, 1]` that the exact sum is near. -/
theorem near_sum {a : ℕ → ℕ} {x B ε : ℕ → ℝ} (h : ∀ i < n, Near (a i) (x i) (B i) (ε i))
    (hy : |y| ≤ C) (hC : C ≤ 1) (close : |∑ i ∈ range n, x i - y| ≤ δ / fixed_one) :
    Near (fixed_sum n (∑ i ∈ range n, a i)) y C (∑ i ∈ range n, ε i + δ) := by
  refine ⟨min_le_right _ _, hy, ?_⟩
  --> ⊢ |fixed_value (fixed_sum n (∑ i ∈ range n, a i)) - y| ≤ (∑ i ∈ range n, ε i + δ) / ↑fixed_one
  grw [add_div, sum_div, ← sum_le_sum fun i hi => (h i (mem_range.1 hi)).error,
    ← abs_sum_le_sum_abs, ← close, sum_sub_distrib, ← abs_sub_le]
  --> ⊢ |fixed_value (fixed_sum n (∑ i ∈ range n, a i)) - y| ≤ |∑ x ∈ range n, fixed_value (a x) - y|
  simp only [fixed_value_eq, sum_sub_distrib, ← sum_div, ← Nat.cast_sum, sum_const, card_range,
    nsmul_one]
  --> ⊢ |↑(fixed_sum n (∑ i ∈ range n, a i)) / 2 ^ 56 - 1 - y| ≤ |↑(∑ i ∈ range n, a i) / 2 ^ 56 - ↑n - y|
  generalize ∑ i ∈ range n, a i = total
  -- The sum is exact or clipped, and clipping only brings it nearer to `y`.
  --> total : ℕ  ⊢ |↑(fixed_sum n total) / 2 ^ 56 - 1 - y| ≤ |↑total / 2 ^ 56 - ↑n - y|
  have cases : fixed_sum n total + n * fixed_one = total + fixed_one ∨
      fixed_sum n total = 0 ∧ total + fixed_one ≤ n * fixed_one ∨
        fixed_sum n total = 2 * fixed_one ∧ n * fixed_one + fixed_one ≤ total := by
    rw [fixed_sum, fixed_one]
    --> ⊢ min (total + 72057594037927936 - n * 72057594037927936) 144115188075855872 + n * 72057594037927936 = total + 72057594037927936 ∨ min (total + 72057594037927936 - n * 72057594037927936) 144115188075855872 = 0 ∧ total + 72057594037927936 ≤ n * 72057594037927936 ∨ min (total + 72057594037927936 - n * 72057594037927936) 144115188075855872 = 2 * 72057594037927936 ∧ n * 72057594037927936 + 72057594037927936 ≤ total
    omega
  rify [cast_fixed_one] at cases
  --> cases : ↑(fixed_sum n total) + ↑n * 2 ^ 56 = ↑total + 2 ^ 56 ∨ ↑(fixed_sum n total) = 0 ∧ ↑total + 2 ^ 56 ≤ ↑n * 2 ^ 56 ∨ ↑(fixed_sum n total) = 2 * 2 ^ 56 ∧ ↑n * 2 ^ 56 + 2 ^ 56 ≤ ↑total
  have := abs_le.1 (le_refl |total / 2 ^ 56 - n - y|)
  --> this : -|↑total / 2 ^ 56 - ↑n - y| ≤ ↑total / 2 ^ 56 - ↑n - y ∧ ↑total / 2 ^ 56 - ↑n - y ≤ |↑total / 2 ^ 56 - ↑n - y|
  rw [abs_le] at hy ⊢
  --> hy : -C ≤ y ∧ y ≤ C
  --> ⊢ -|↑total / 2 ^ 56 - ↑n - y| ≤ … ∧ ↑(fixed_sum n total) / 2 ^ 56 - 1 - y ≤ |↑total / 2 ^ 56 - ↑n - y|
  obtain _ | _ | _ := cases <;> constructor <;> linarith

theorem abs_fixed_value : |fixed_value a| = fixed_distance a fixed_one / fixed_one := by
  rw [fixed_value, div_sub_one (by simp [cast_fixed_one]), abs_div, Nat.abs_cast, fixed_distance]
  --> ⊢ |↑a - ↑fixed_one| / ↑fixed_one = ↑(a - fixed_one + (fixed_one - a)) / ↑fixed_one
  exact congrArg (· / _) (mod_cast (by grind : |(a - fixed_one : ℤ)| = (_ - _ + (_ - _) : ℕ)))

/-- A multiple is exact, if the result shows that it was not clipped. -/
theorem Near.multiple (h : Near a x B ε)
    (fits : fixed_distance (fixed_multiple n a) fixed_one < fixed_one) :
    Near (fixed_multiple n a) (n * x) (n * B) (n * ε) := by
  obtain ⟨le, eq⟩ : fixed_multiple n a ≤ 2 * fixed_one ∧
      fixed_multiple n a + fixed_one * n = fixed_one + a * n := by
    simp only [fixed_distance, fixed_multiple, Nat.sub_mul] at fits ⊢
    --> fits : fixed_one + (a * n - fixed_one * n) - (fixed_one * n - a * n) - fixed_one + (fixed_one - (fixed_one + (a * n - fixed_one * n) - (fixed_one * n - a * n))) < fixed_one
    --> ⊢ fixed_one + (a * n - fixed_one * n) - (fixed_one * n - a * n) ≤ 2 * fixed_one ∧ fixed_one + (a * n - fixed_one * n) - (fixed_one * n - a * n) + fixed_one * n = fixed_one + a * n
    omega
  rify [cast_fixed_one] at eq
  --> eq : ↑(fixed_multiple n a) + 2 ^ 56 * ↑n = 2 ^ 56 + ↑a * ↑n
  refine ⟨le, by grw [abs_mul, n.abs_cast, h.size], ?_⟩
  --> ⊢ |fixed_value (fixed_multiple n a) - ↑n * x| ≤ ↑n * ε / ↑fixed_one
  grw [show fixed_value _ = n * fixed_value a by simp only [fixed_value_eq]; linarith, ← mul_sub,
    abs_mul, n.abs_cast, h.error, mul_div_assoc]

/-- The scalar product. -/
noncomputable def fixedDot (n : ℕ) (a b : ℕ → ℕ) : ℕ :=
  fixed_dot n (∑ i ∈ range n, fixed_minus (a i) (b i))

theorem fixed_dot_eq : fixed_dot n a = 2 * fixed_one - fixed_sum n a := by
  rw [fixed_dot, fixed_sum, fixed_one]
  --> ⊢ 144115188075855872 - (a + 72057594037927936 - n * 72057594037927936) = 2 * 72057594037927936 - min (a + 72057594037927936 - n * 72057594037927936) 144115188075855872
  omega

/-- A sum that was not clipped gives back its first term. -/
theorem fixed_sum_cancel (h : n = fixed_sum 2 (a + b)) :
    (if 0 < n ∧ n < 2 * fixed_one then n + fixed_one - b else a) = a := by
  rw [ite_eq_right_iff, h, fixed_sum, fixed_one]
  --> ⊢ 0 < min (a + b + 72057594037927936 - 2 * 72057594037927936) 144115188075855872 ∧ min (a + b + 72057594037927936 - 2 * 72057594037927936) 144115188075855872 < 2 * 72057594037927936 → min (a + b + 72057594037927936 - 2 * 72057594037927936) 144115188075855872 + 72057594037927936 - b = a
  omega

theorem Near.signed (h : Near a x B ε) (m : ℕ) :
    Near (fixed_signed m a) (if m = 0 then x else -x) B ε := by
  rw [show fixed_signed m a = if m = 0 then a else 2 * fixed_one - a from rfl]
  --> ⊢ Near (if m = 0 then a else 2 * fixed_one - a) (if m = 0 then x else -x) B ε
  split
  --> h✝ : m = 0  ⊢ Near a x B ε
  exacts [h, h.neg]

/-- `a` is near `x` if there is room for the bound `B`. In nested sums, we need then look for room
only at the end. The error has a relative part `C` and an absolute part `δ`. -/
structure Fits (a : ℕ) (x B C δ : ℝ) : Prop where
  nonneg : 0 ≤ B
  near : B ≤ 1 → Near a x B (B * C + δ)

theorem fits_round (x : ℝ) : Fits (fixed_round x) x |x| 0 1 :=
  ⟨abs_nonneg x, by simpa using near_round⟩

theorem fits_self (a : ℕ) : Fits a (fixed_value a) |fixed_value a| 0 0 :=
  ⟨abs_nonneg _, fun room => ⟨abs_fixed_value_le.1 room, le_rfl, by simp⟩⟩

namespace Fits

theorem mono {B' C' : ℝ} (h : Fits a x B C δ) (eq : x = y) (hB : B ≤ B')
    (le : B * C + δ ≤ B' * C' + ε) : Fits a y B' C' ε :=
  ⟨h.nonneg.trans hB, fun room => (h.near (hB.trans room)).mono eq hB le⟩

theorem absolute (h : Fits a x B C δ) : Fits a x B 0 (B * C + δ) := h.mono rfl le_rfl (by simp)

theorem signed (h : Fits a x B C δ) (m : ℕ) :
    Fits (fixed_signed m a) (if m = 0 then x else -x) B C δ :=
  ⟨h.nonneg, fun room => (h.near room).signed m⟩

theorem neg (h : Fits a x B C δ) : Fits (2 * fixed_one - a) (-x) B C δ :=
  ⟨h.nonneg, fun room => (h.near room).neg⟩

theorem minus (h : Fits a x B C δ) (h' : Near b y 1 ε) :
    Fits (fixed_minus a b) (-(x * y)) B (C + ε) (δ + 2) :=
  ⟨h.nonneg, fun room => ((h.near room).minus h').mono rfl (mul_one B).le (by linarith)⟩

theorem times (h : Fits a x B C δ) (h' : Near b y 1 ε) :
    Fits (fixed_times a b) (x * y) B (C + ε) (δ + 2) := neg_neg (x * y) ▸ (h.minus h').neg

variable {a b : ℕ → ℕ} {x y B δ : ℕ → ℝ} (h : ∀ i < n, Fits (a i) (x i) (B i) C (δ i))
include h

theorem sum : Fits (fixed_sum n (∑ i ∈ range n, a i)) (∑ i ∈ range n, x i) (∑ i ∈ range n, B i) C
    (∑ i ∈ range n, δ i) := by
  have nonneg (i hi) := (h i (mem_range.1 hi)).nonneg
  --> nonneg : ∀ i ∈ range n, 0 ≤ B i
  refine ⟨sum_nonneg nonneg, fun room => ?_⟩
  --> room : ∑ i ∈ range n, B i ≤ 1
  --> ⊢ Near (fixed_sum n (∑ i ∈ range n, a i)) (∑ i ∈ range n, x i) (∑ i ∈ range n, B i) ((∑ i ∈ range n, B i) * C + ∑ i ∈ range n, δ i)
  have each (i hi) := (h i hi).near ((single_le_sum nonneg (mem_range.2 hi)).trans room)
  --> each : ∀ i < n, Near (a i) (x i) (B i) (B i * C + δ i)
  exact (near_sum each (norm_sum_le_of_le (f := x) _ fun i hi => (each i (mem_range.1 hi)).size)
    room (δ := 0) (by simp)).mono rfl le_rfl (by simp [sum_add_distrib, sum_mul])

/-- We may skip the first terms, if their exact values vanish. -/
theorem tail {m : ℕ} (le : m ≤ n) (zero : ∀ i < m, x i = 0) :
    Fits (fixed_sum (n - m) (∑ i ∈ range (n - m), a (m + i))) (∑ i ∈ range n, x i)
      (∑ i ∈ range n, B i) C (∑ i ∈ range n, δ i) := by
  convert sum (a := fun i => if i < m then fixed_one else a i) fun i hi => ?_ using 1
  --> ⊢ fixed_sum (n - m) (∑ i ∈ range (n - m), a (m + i)) = fixed_sum n (∑ i ∈ range n, if i < m then fixed_one else a i)
  · obtain ⟨k, rfl⟩ := exists_add_of_le le
    --> k : ℕ;  h : ∀ i < m + k, Fits (a i) (x i) (B i) C (δ i);  le : m ≤ m + k
    --> ⊢ fixed_sum (m + k - m) (∑ i ∈ range (m + k - m), a (m + i)) = fixed_sum (m + k) (∑ i ∈ range (m + k), if i < m then fixed_one else a i)
    simp [sum_range_add, sum_ite_of_true, fixed_sum, fixed_one]
    --> ⊢ min (∑ x ∈ range k, a (m + x) + 72057594037927936 - k * 72057594037927936) 144115188075855872 = min (m * 72057594037927936 + ∑ x ∈ range k, a (m + x) + 72057594037927936 - (m + k) * 72057594037927936) 144115188075855872
    omega
  --> i : ℕ;  hi : i < n  ⊢ Fits (if i < m then fixed_one else a i) (x i) (B i) C (δ i)
  split_ifs with lt
  swap
  --> lt : ¬i < m  ⊢ Fits (a i) (x i) (B i) C (δ i)
  · exact h i hi
  --> lt : i < m  ⊢ Fits fixed_one (x i) (B i) C (δ i)
  refine ⟨(h i hi).nonneg, fun room => ?_⟩
  --> room : B i ≤ 1  ⊢ Near fixed_one (x i) (B i) (B i * C + δ i)
  obtain ⟨-, size, error⟩ := (h i hi).near room
  --> size : |x i| ≤ B i;  error : |fixed_value (a i) - x i| ≤ (B i * C + δ i) / ↑fixed_one
  exact ⟨by omega, size, error.trans' (by simp [zero i lt, fixed_value, cast_fixed_one])⟩

/-- Many numbers fit in one sum if we drop their last four bits. -/
theorem total : Fits (fixed_total n (∑ i ∈ range n, a i / 16)) (∑ i ∈ range n, x i)
    (∑ i ∈ range n, B i) C (∑ i ∈ range n, (δ i + 16)) := by
  rw [show ∀ m, fixed_total n m = fixed_sum n (16 * m) by
    simp only [fixed_total, fixed_sum, fixed_one]; omega, mul_sum]
  --> ⊢ Fits (fixed_sum n (∑ i ∈ range n, 16 * (a i / 16))) (∑ i ∈ range n, x i) (∑ i ∈ range n, B i) C (∑ i ∈ range n, (δ i + 16))
  refine sum fun i hi => ⟨(h i hi).nonneg, fun room => ?_⟩
  --> i : ℕ;  hi : i < n;  room : B i ≤ 1  ⊢ Near (16 * (a i / 16)) (x i) (B i) (B i * C + (δ i + 16))
  obtain ⟨le, size, error⟩ := (h i hi).near room
  --> le : a i ≤ 2 * fixed_one;  size : |x i| ≤ B i
  --> error : |fixed_value (a i) - x i| ≤ (B i * C + δ i) / ↑fixed_one
  have bounds : 16 * (a i / 16) ≤ a i ∧ a i ≤ 16 * (a i / 16) + 16 := by omega
  refine ⟨bounds.1.trans le, size, ?_⟩
  --> ⊢ |fixed_value (16 * (a i / 16)) - x i| ≤ (B i * C + (δ i + 16)) / ↑fixed_one
  generalize 16 * (a i / 16) = b at *
  --> b : ℕ;  bounds : b ≤ a i ∧ a i ≤ b + 16
  --> ⊢ |fixed_value b - x i| ≤ (B i * C + (δ i + 16)) / ↑fixed_one
  rify at bounds
  --> bounds : ↑b ≤ ↑(a i) ∧ ↑(a i) ≤ ↑b + 16
  simp only [fixed_value_eq, cast_fixed_one, abs_le] at error ⊢
  --> error : -((B i * C + δ i) / 2 ^ 56) ≤ ↑(a i) / 2 ^ 56 - 1 - x i ∧ ↑(a i) / 2 ^ 56 - 1 - x i ≤ (B i * C + δ i) / 2 ^ 56
  --> ⊢ -((B i * C + (δ i + 16)) / 2 ^ 56) ≤ ↑b / 2 ^ 56 - 1 - x i ∧ ↑b / 2 ^ 56 - 1 - x i ≤ (B i * C + (δ i + 16)) / 2 ^ 56
  constructor <;> linarith

theorem dot (hb : ∀ i < n, Near (b i) (y i) 1 ε) : Fits (fixedDot n a b)
    (∑ i ∈ range n, x i * y i) (∑ i ∈ range n, B i) (C + ε) (∑ i ∈ range n, (δ i + 2)) := by
  simpa [fixedDot, fixed_dot_eq] using (sum fun i hi => (h i hi).minus (hb i hi)).neg

end Fits

/-- A combination with rounded weights, whose sizes add up to at most one. -/
theorem near_dot {a b : ℕ → ℕ} {w x : ℕ → ℝ} {ε : ℕ} (ha : ∀ i < n, a i = fixed_round (w i))
    (room : ∑ i ∈ range n, |w i| ≤ 1) (hb : ∀ i < n, Near (b i) (x i) 1 ε) :
    Near (fixedDot n a b) (∑ i ∈ range n, w i * x i) 1 (3 * n + ε : ℕ) :=
  ((Fits.dot (fun i hi => (ha i hi).symm ▸ fits_round (w i)) hb).near room).mono rfl room <| by
    --> ⊢ (∑ i ∈ range n, |w i|) * (0 + ↑ε) + ∑ i ∈ range n, (1 + 2) ≤ ↑(3 * n + ε)
    push_cast [sum_const, card_range, nsmul_eq_mul]
    --> ⊢ (∑ i ∈ range n, |w i|) * (0 + ↑ε) + ↑n * (1 + 2) ≤ 3 * ↑n + ↑ε
    linear_combination (ε : ℝ) * room

theorem sum_fixed_signed (m : ℕ) (a : ℕ → ℕ) :
    ∑ r ∈ range 2, fixed_signed (m * r) (a r) = a 0 + fixed_signed m (a 1) := by
  simp [sum_range_succ, fixed_signed.eq_1 0]

/-- The even or the odd terms of a scalar product. -/
noncomputable def halfDot (n r : ℕ) (a b : ℕ → ℕ) : ℕ :=
  fixedDot ((n + 1 - r) / 2) (a <| 2 * · + r) (b <| 2 * · + r)

/-- Their sum and their difference are two scalar products for the price of one. -/
theorem near_halves {a b : ℕ → ℕ} {w x : ℕ → ℝ} {ε flip : ℕ}
    (ha : ∀ i < n, a i = fixed_round (w i)) (room : ∑ i ∈ range n, |w i| ≤ 1)
    (hb : ∀ i < n, Near (b i) (x i) 1 ε) :
    Near (fixed_sum 2 (halfDot n 0 a b + fixed_signed flip (halfDot n 1 a b)))
      (∑ i ∈ range n, (if flip = 0 then 1 else (-1) ^ i) * w i * x i) 1 (3 * n + ε : ℕ) := by
  have split (F : ℕ → ℝ) :
      ∑ r ∈ range 2, ∑ k ∈ range ((n + 1 - r) / 2), F (2 * k + r) = ∑ i ∈ range n, F i := by
    rw [sum_sigma']
    --> ⊢ ∑ x ∈ (range 2).sigma fun r => range ((n + 1 - r) / 2), F (2 * x.snd + x.fst) = ∑ i ∈ range n, F i
    apply sum_nbij' (fun p => 2 * p.2 + p.1) (fun i => ⟨i % 2, i / 2⟩) <;>
      simp [Sigma.forall] <;> omega
  have half (r) := Fits.dot (n := (n + 1 - r) / 2) (a := (a <| 2 * · + r))
    (fun k hk => (ha (2 * k + r) (by omega)).symm ▸ fits_round (w (2 * k + r)))
    fun k hk => hb (2 * k + r) (by omega)
  --> half : ∀ (r : ℕ), Fits (fixedDot ((n + 1 - r) / 2) (fun x => a (2 * x + r)) fun k => b (2 * k + r)) (∑ i ∈ range ((n + 1 - r) / 2), w (2 * i + r) * x (2 * i + r)) (∑ i ∈ range ((n + 1 - r) / 2), |w (2 * i + r)|) (0 + ↑ε) (∑ i ∈ range ((n + 1 - r) / 2), (1 + 2))
  have both := Fits.sum (n := 2) fun r _ =>
    (half r).signed (flip * r)
  rw [split (|w ·|), split fun _ => 1 + 2, sum_fixed_signed] at both
  refine (both.near room).mono ?_ room ?_
  --> ⊢ (∑ i ∈ range 2, if flip * i = 0 then ∑ i_1 ∈ range ((n + 1 - i) / 2), w (2 * i_1 + i) * x (2 * i_1 + i) else -∑ i_1 ∈ range ((n + 1 - i) / 2), w (2 * i_1 + i) * x (2 * i_1 + i)) = ∑ i ∈ range n, …
  · by_cases flip = 0 <;> simp [← split, sum_range_succ, pow_succ, ‹_›]
  --> ⊢ (∑ i ∈ range n, |w i|) * (0 + ↑ε) + ∑ i ∈ range n, (1 + 2) ≤ ↑(3 * n + ε)
  · push_cast [sum_const, card_range, nsmul_eq_mul]
    --> ⊢ (∑ i ∈ range n, |w i|) * (0 + ↑ε) + ↑n * (1 + 2) ≤ 3 * ↑n + ↑ε
    linear_combination (ε : ℝ) * room

/-! ## Cosines -/

/-- The cosine of a whole number of steps, from a cubic on each of 8192 arcs. -/
theorem near_cos (plus minus right : ℕ) : Near (fixed_cos plus minus right)
    (cos ((plus - minus) * (π / fixed_one) + right * (π / 2))) 1 110 := by
  unfold fixed_cos
  --> ⊢ Near (have turn := 2 * fixed_one; have angle := (plus + (turn - minus % turn) + right % 4 * (turn / 4)) % turn; fixed_sum 4 (∑ k ∈ range 4, fixed_times (fixed_taylor (angle / (turn / 8192)) k) (fixed_power (angle % (turn / 8192) * 8192) k))) … 1 110
  extract_lets turn angle
  -- Up to whole turns, the angle is the middle of its arc, plus `u` half arcs.
  --> turn angle : ℕ  ⊢ Near (fixed_sum 4 …) … 1 110
  obtain ⟨arc, harc⟩ : ∃ arc, angle / (turn / 8192) = arc := ⟨_, rfl⟩
  obtain ⟨u, hu⟩ : ∃ u, angle % (turn / 8192) * 8192 = u := ⟨_, rfl⟩
  obtain ⟨le, k, turns⟩ : u ≤ 2 * fixed_one ∧
      (2 ^ 70 : ℤ) ∣ 8192 * (plus - minus + right * 2 ^ 55) - (2 ^ 57 * arc + u) := by
    simp only [angle, turn, fixed_one] at harc hu ⊢
    --> harc : (plus + (2 * 72057594037927936 - minus % (2 * 72057594037927936)) + right % 4 * (2 * 72057594037927936 / 4)) % (2 * 72057594037927936) / (2 * 72057594037927936 / 8192) = arc
    --> hu : (plus + (2 * 72057594037927936 - minus % (2 * 72057594037927936)) + right % 4 * (2 * 72057594037927936 / 4)) % (2 * 72057594037927936) % (2 * 72057594037927936 / 8192) * 8192 = u
    --> ⊢ u ≤ 2 * 72057594037927936 ∧ 2 ^ 70 ∣ 8192 * (↑plus - ↑minus + ↑right * 2 ^ 55) - (2 ^ 57 * ↑arc + ↑u)
    omega
  rify at turns
  --> turns : 8192 * (↑plus - ↑minus + ↑right * 2 ^ 55) - (2 ^ 57 * ↑arc + ↑u) = 2 ^ 70 * ↑k
  rw [harc, hu, show (plus - minus) * (π / fixed_one) + right * (π / 2) =
    (2 * arc + 1) * (π / 8192) + π / 8192 * fixed_value u + k * (2 * π) by
      rw [fixed_value_eq, cast_fixed_one]; /-> ⊢ (↑plus - ↑minus) * (π / 2 ^ 56) + ↑right * (π / 2) = (2 * ↑arc + 1) * (π / 8192) + π / 8192 * (↑u / 2 ^ 56 - 1) + ↑k * (2 * π) -/ linear_combination π / 2 ^ 69 * turns,
    cos_add_int_mul_two_pi]
  --> ⊢ Near (fixed_sum 4 (∑ k ∈ range 4, fixed_times (fixed_taylor arc k) (fixed_power u k))) (cos ((2 * ↑arc + 1) * (π / 8192) + π / 8192 * fixed_value u)) 1 110
  have small : π / 8192 ≤ 1 := by linarith [pi_le_four]
  have coeff (k : ℕ) (x : ℝ) : |(π / 8192) ^ k / k.factorial * cos x| ≤ 1 := by
    grw [abs_mul, abs_cos_le_one, abs_of_nonneg (by positivity), small]
    --> ⊢ 1 ^ k / ↑k.factorial * 1 ≤ 1
    simpa using Nat.cast_inv_le_one _
  have rounded (k x) := (near_round (coeff k x)).mono rfl (coeff k x) le_rfl
  -- Taylor's remainder is at most 86 units, and rounding adds 24.
  --> rounded : ∀ (k : ℕ) (x : ℝ), Near (fixed_round ((π / 8192) ^ k / ↑k.factorial * cos x)) ((π / 8192) ^ k / ↑k.factorial * cos x) 1 1
  refine (near_sum (δ := 86) (fun k _ => (rounded k _).times ((near_self le).power k))
    (abs_cos_le_one _) le_rfl ?_).mono rfl le_rfl (by norm_num [sum_range_succ])
  --> ⊢ |∑ i ∈ range 4, (π / 8192) ^ i / ↑i.factorial * cos ((2 * ↑arc + 1) * (π / 8192) + ↑i * (π / 2)) * fixed_value u ^ i - cos …| ≤ 86 / ↑fixed_one
  rw [abs_sub_comm]
  --> ⊢ |… - ∑ i ∈ range 4, (π / 8192) ^ i / ↑i.factorial * cos ((2 * ↑arc + 1) * (π / 8192) + ↑i * (π / 2)) * fixed_value u ^ i| ≤ 86 / ↑fixed_one
  refine (abs_cos_sub_taylor_le (d := 3) _ (by positivity) (near_self le).size).trans ?_
  --> ⊢ expRest 3 (π / 8192) ≤ 86 / ↑fixed_one
  grw [expRest, exp_bound' (n := 3 + 1) (by positivity) small (by simp), add_sub_cancel_left,
    pi_lt_d2]
  --> ⊢ (3.15 / 8192) ^ (3 + 1) * (↑(3 + 1) + 1) / (↑(3 + 1).factorial * ↑(3 + 1)) ≤ 86 / ↑fixed_one
  norm_num [fixed_one, Nat.factorial]

theorem abs_fixed_angle_sub_le (h : x ∈ Set.Icc 0 (2 * π)) :
    |fixed_angle x * (π / fixed_one) - x| ≤ 4 / fixed_one := by
  have := div_nonneg h.1 pi_pos.le
  --> this : 0 ≤ x / π
  have := (div_le_iff₀ pi_pos).2 h.2
  --> this : x / π ≤ 2
  grw [show _ - x = π * (fixed_value (fixed_round (x / π - 1)) - (x / π - 1)) by
      rw [fixed_value, fixed_angle]; /-> ⊢ ↑(fixed_round (x / π - 1)) * (π / ↑fixed_one) - x = π * (↑(fixed_round (x / π - 1)) / ↑fixed_one - 1 - (x / π - 1)) -/ field,
    abs_mul, (near_round (by grind)).error, abs_of_pos pi_pos, pi_le_four, mul_one_div]

/-- The cosine of a sum of multiples of rounded angles. -/
theorem near_waves {up down : ℕ → ℕ} {θ : ℕ → ℝ} (hθ : ∀ v < n, θ v ∈ Set.Icc 0 (2 * π))
    (le : ∑ v ∈ range n, |(up v - down v : ℝ)| ≤ B) (right : ℕ) :
    Near (fixed_cos (∑ v ∈ range n, up v * fixed_angle (θ v))
      (∑ v ∈ range n, down v * fixed_angle (θ v)) right)
        (cos (∑ v ∈ range n, (up v - down v) * θ v + right * (π / 2))) 1 (110 + B * 4) := by
  have each (v hv) := abs_fixed_angle_sub_le (hθ v hv)
  --> each : ∀ v < n, |↑(fixed_angle (θ v)) * (π / ↑fixed_one) - θ v| ≤ 4 / ↑fixed_one
  refine ⟨(near_cos ..).le, abs_cos_le_one _, (abs_sub_le ..).trans <|
    (add_le_add (near_cos ..).error ?_).trans (add_div ..).ge⟩
  --> ⊢ |cos ((↑… - ↑…) * (π / ↑fixed_one) + ↑right * (π / 2)) - cos …| ≤ B * 4 / ↑fixed_one
  grw [abs_cos_sub_cos_le, mul_div_assoc, ← le, ← abs_sum_mul_le each]
  --> ⊢ |… + ↑right * (π / 2) - …| ≤ |∑ i ∈ range n, (↑(up i) - ↑(down i)) * (↑(fixed_angle (θ i)) * (π / ↑fixed_one) - θ i)|
  simp [mul_sub, sub_mul, sum_mul, mul_assoc]

end Jellium.Triangle

end Triangle.FixedFacts

section Triangle.GramFacts

/-! # Cholesky's factorisation, in integers

The checker has its own test `psd`, but that can't see a function's inner tables, which is where we
keep the matrices of one patch. So `numerics.py` writes a factorisation out, step by step.

The checker subtracts squares from a symmetric matrix until next to nothing is left. It does not
matter how it finds them. Each step stores two columns of the factor in one word for each row, and
removes the last two rows. We prove here that each step keeps an invariant. -/

open Finset Numerics

namespace Jellium.Triangle

open Calculus

noncomputable section

variable {n x : ℕ} {r ε : ℝ}

/-- An allowance on the diagonal pays for the errors `E`. -/
theorem psd_of_rows {A B : ℕ → ℕ → ℝ} (h : psd n B) (E : ℕ → ℕ → ℝ) (symm : ∀ a b, E a b = E b a)
    (near : ∀ a < n, ∀ b < n,
      |A a b - (B a b + if a = b then ∑ c ∈ range n, E a c else 0)| ≤ E a b) : psd n A := by
  let C a b := B a b + if a = b then ∑ c ∈ range n, E a c else 0
  refine psd_of_near (B := C) (E := fun a b => max (E a b) |A a b - C a b|) (by simp) <|
    psd_of_scaled h 1 fun a ha b _ => ?_
  --> a : ℕ;  ha : a < n;  b : ℕ;  x✝ : b < n
  --> ⊢ (C a b - if a = b then (∑ c ∈ range n, (max (E a c) |A a c - C a c| + max (E c a) |A c a - C c a|)) / 2 else 0) = 1 a * 1 b * B a b
  rw [sum_congr rfl fun c hc => by
    --> c : ℕ;  hc : c ∈ range n  ⊢ max (E a c) |A a c - C a c| + max (E c a) |A c a - C c a| = ?m.86 c
    rw [max_eq_left (near a ha c (mem_range.1 hc)), max_eq_left (near c (mem_range.1 hc) a ha),
      symm c]]
  --> ⊢ (C a b - if a = b then (∑ c ∈ range n, (E a c + E a c)) / 2 else 0) = 1 a * 1 b * B a b
  simp [C, sum_add_distrib]

/-- Gershgorin's bound with weights: of two rows, the cheaper pays more for their error. -/
theorem psd_of_prices {A B E : ℕ → ℕ → ℝ} {price spare : ℕ → ℝ} (h : psd n B)
    (pos : ∀ a < n, 0 < price a)
    (pays : ∀ a < n, (∑ b ∈ range n, E a b * price b) / price a ≤ spare a)
    (symm : ∀ a b, E a b = E b a)
    (near : ∀ a < n, ∀ b < n, |A a b - (B a b + if a = b then spare a else 0)| ≤ E a b) :
    psd n A := by
  let left a := spare a - (∑ b ∈ range n, E a b * price b) / price a
  refine psd_of_scaled (psd_of_rows (A := fun a b => price a * price b * A a b)
    (psd_of_scaled h price fun _ _ _ _ => rfl)
    (fun a b => price a * price b * (E a b + if a = b then left a else 0)) (by grind)
    fun a ha b hb => ?_) (1 / price ·) fun a ha b hb => by field [(pos a ha).ne', (pos b hb).ne']
  --> a : ℕ;  ha : a < n;  b : ℕ;  hb : b < n
  --> ⊢ |price a * price b * A a b - (price a * price b * B a b + if a = b then ∑ c ∈ range n, price a * price c * (E a c + if a = c then left a else 0) else 0)| ≤ price a * price b * (E a b + if a = b then left a else 0)
  have := pos a ha; have := pos b hb
  --> this✝ : 0 < price a;  this : 0 < price b
  have row : ∑ c ∈ range n, price a * price c * (E a c + if a = c then left a else 0) =
      price a * price a * spare a := by
    simp [mul_add, sum_add_distrib, ha, mul_assoc, ← mul_sum, left, mul_comm (E a _)]
    --> ⊢ price a * ∑ i ∈ range n, price i * E a i + price a * (price a * (spare a - (∑ x ∈ range n, price x * E a x) / price a)) = price a * (price a * spare a)
    field
  grw [row, ← ite_nonneg (p := a = b) (a := left a) (sub_nonneg.2 (pays a ha)) le_rfl, add_zero,
    ← near a ha b hb]
  --> ⊢ |price a * price b * A a b - (price a * price b * B a b + if a = b then price a * price a * spare a else 0)| ≤ price a * price b * |A a b - (B a b + if a = b then spare a else 0)|
  rw [show (if a = b then price a * price a * spare a else 0) =
    price a * price b * if a = b then spare a else 0 by grind, ← mul_add, ← mul_sub, abs_mul,
    abs_of_pos (by positivity)]

/-- The stored entry `x` is within `ε` of `r`, unless it has been cut off. -/
def IsEntry (x : ℕ) (r ε : ℝ) : Prop := x ≠ 0 → |x - 2 ^ 60 - r| ≤ ε

theorem IsEntry.moved {plus minus : ℕ} {s δ : ℝ} (h : IsEntry x r ε)
    (near : |plus - minus + s| ≤ δ) : IsEntry (gram_moved x plus minus) (r - s) (ε + δ) := by
  intro ne
  --> ne : gram_moved x plus minus ≠ 0  ⊢ |↑(gram_moved x plus minus) - 2 ^ 60 - (r - s)| ≤ ε + δ
  obtain ⟨pos, eq⟩ : x ≠ 0 ∧ gram_moved x plus minus + minus = x + plus := by grind [gram_moved]
  rify at eq
  --> eq : ↑(gram_moved x plus minus) + ↑minus = ↑x + ↑plus
  grind [h pos]

/-- The scalar product of the pairs of numbers in two words. -/
def wordDot (u v : ℕ) : ℝ := ((gram_first u - 2 ^ 30) * (gram_first v - 2 ^ 30) +
  (gram_second u - 2 ^ 30) * (gram_second v - 2 ^ 30)) / 256

theorem wordDot_comm (u v : ℕ) : wordDot u v = wordDot v u := by grind [wordDot]

theorem psd_wordDot (L : ℕ → ℕ) : psd n fun a b => wordDot (L a) (L b) := fun x => by
  let square (half : ℕ → ℕ) := (∑ a ∈ range n, x a * (half (L a) - 2 ^ 30) / 16) ^ 2
  refine (show 0 ≤ square gram_first + square gram_second by positivity).trans_eq ?_
  --> ⊢ square gram_first + square gram_second = …
  simp only [square, sq, sum_mul_sum, ← sum_add_distrib, wordDot]
  --> ⊢ ∑ x_1 ∈ range n, ∑ x_2 ∈ range n, (x x_1 * (↑(gram_first (L x_1)) - 2 ^ 30) / 16 * (x x_2 * (↑(gram_first (L x_2)) - 2 ^ 30) / 16) + x x_1 * (↑(gram_second (L x_1)) - 2 ^ 30) / 16 * (x x_2 * (↑(gram_second (L x_2)) - 2 ^ 30) / 16)) = ∑ i ∈ range n, ∑ j ∈ range n, x i * (((↑(gram_first (L i)) - 2 ^ 30) * (↑(gram_first (L j)) - 2 ^ 30) + (↑(gram_second (L i)) - 2 ^ 30) * (↑(gram_second (L j)) - 2 ^ 30)) / 256) * x j
  congr! 2
  --> a✝¹ : x✝¹ ∈ range n;  a✝ : x✝ ∈ range n
  --> ⊢ x x✝¹ * (↑(gram_first (L x✝¹)) - 2 ^ 30) / 16 * (x x✝ * (↑(gram_first (L x✝)) - 2 ^ 30) / 16) + x x✝¹ * (↑(gram_second (L x✝¹)) - 2 ^ 30) / 16 * (x x✝ * (↑(gram_second (L x✝)) - 2 ^ 30) / 16) = x x✝¹ * (((↑(gram_first (L x✝¹)) - 2 ^ 30) * (↑(gram_first (L x✝)) - 2 ^ 30) + (↑(gram_second (L x✝¹)) - 2 ^ 30) * (↑(gram_second (L x✝)) - 2 ^ 30)) / 256) * x x✝
  ring

theorem cast_div_mem (x : ℕ) : ↑(x / 256) * 256 ≤ (x : ℝ) ∧ (x : ℝ) ≤ ↑(x / 256) * 256 + 256 :=
  mod_cast by omega

theorem IsEntry.less (h : IsEntry x r ε) (u v : ℕ) :
    IsEntry (gram_less x u v) (r - wordDot u v) (ε + 2) := h.moved <| by
  --> ⊢ |↑((gram_first u + gram_second u + gram_first v + gram_second v) * 4194304) - ↑((gram_first u * gram_first v + gram_second u * gram_second v) / 256 + 9007199254740992) + wordDot u v| ≤ 2
  have := cast_div_mem (gram_first u * gram_first v + gram_second u * gram_second v)
  --> this : ↑((gram_first u * gram_first v + gram_second u * gram_second v) / 256) * 256 ≤ ↑(gram_first u * gram_first v + gram_second u * gram_second v) ∧ ↑(gram_first u * gram_first v + gram_second u * gram_second v) ≤ ↑((gram_first u * gram_first v + gram_second u * gram_second v) / 256) * 256 + 256
  push_cast [gram_half, wordDot, abs_le] at this ⊢
  --> this : … ≤ ↑(gram_first u) * ↑(gram_first v) + ↑(gram_second u) * ↑(gram_second v) ∧ ↑(gram_first u) * ↑(gram_first v) + ↑(gram_second u) * ↑(gram_second v) ≤ …
  --> ⊢ (long)
  constructor <;> linarith

/-- Each half of a word has 31 bits. -/
def IsWord (w : ℕ) : Prop := gram_first w < 2 ^ 31 ∧ gram_second w < 2 ^ 31

/-- Winograd's formula for the scalar product. -/
theorem IsWord.winograd {u v : ℕ} (hu : IsWord u) (hv : IsWord v) :
    |gram_halves (gram_crossed u - gram_null) + gram_halves (gram_crossed v - gram_null) -
      (0x3fffffff000000 + gram_halves (gram_crossed v - u)) + wordDot u v| ≤ 2 := by
  have halves {u v} (hu : IsWord u) (hv : IsWord v) : gram_halves (gram_crossed v - u) -
      (2 ^ 32 - 1 - gram_second v - gram_first u) * (2 ^ 32 - 1 - gram_first v - gram_second u) /
        (256 : ℝ) ∈ Set.Icc (-1) 0 := by
    have sums : gram_first (gram_crossed v - u) + gram_first u + gram_second v + 1 = 2 ^ 32 ∧
        gram_second (gram_crossed v - u) + gram_second u + gram_first v + 1 = 2 ^ 32 := by
      simp only [IsWord, gram_crossed, gram_join, gram_first, gram_second] at hu hv ⊢
      --> hu : u % 4294967296 < 2 ^ 31 ∧ u / 4294967296 < 2 ^ 31
      --> hv : v % 4294967296 < 2 ^ 31 ∧ v / 4294967296 < 2 ^ 31
      --> ⊢ (18446744073709551615 - (v / 4294967296 + 4294967296 * (v % 4294967296)) - u) % 4294967296 + u % 4294967296 + v / 4294967296 + 1 = 2 ^ 32 ∧ (18446744073709551615 - (v / 4294967296 + 4294967296 * (v % 4294967296)) - u) / 4294967296 + u / 4294967296 + v % 4294967296 + 1 = 2 ^ 32
      omega
    generalize gram_crossed v - u = w at sums
    --> w : ℕ
    --> sums : gram_first w + gram_first u + gram_second v + 1 = 2 ^ 32 ∧ gram_second w + gram_second u + gram_first v + 1 = 2 ^ 32
    --> ⊢ ↑(gram_halves w) - … ∈ Set.Icc (-1) 0
    have floor := cast_div_mem (gram_first w * gram_second w)
    --> floor : ↑(gram_first w * gram_second w / 256) * 256 ≤ ↑(gram_first w * gram_second w) ∧ ↑(gram_first w * gram_second w) ≤ ↑(gram_first w * gram_second w / 256) * 256 + 256
    rify at sums
    --> sums : ↑(gram_first w) + ↑(gram_first u) + ↑(gram_second v) + 1 = 2 ^ 32 ∧ ↑(gram_second w) + ↑(gram_second u) + ↑(gram_first v) + 1 = 2 ^ 32
    push_cast [gram_halves, ← eq_sub_iff_add_eq] at sums floor ⊢
    --> sums : ↑(gram_first w) = 2 ^ 32 - 1 - ↑(gram_second v) - ↑(gram_first u) ∧ ↑(gram_second w) = 2 ^ 32 - 1 - ↑(gram_first v) - ↑(gram_second u)
    --> floor : … ≤ ↑(gram_first w) * ↑(gram_second w) ∧ ↑(gram_first w) * ↑(gram_second w) ≤ …
    --> ⊢ ↑(gram_first w * gram_second w / 256) - … ∈ Set.Icc (-1) 0
    rw [sums.1, sums.2] at floor
    --> floor : … ≤ (2 ^ 32 - 1 - ↑(gram_second v) - ↑(gram_first u)) * (2 ^ 32 - 1 - ↑(gram_first v) - ↑(gram_second u)) ∧ (2 ^ 32 - 1 - ↑(gram_second v) - ↑(gram_first u)) * (2 ^ 32 - 1 - ↑(gram_first v) - ↑(gram_second u)) ≤ …
    constructor <;> linarith
  have null : gram_first gram_null = 2 ^ 30 ∧ gram_second gram_null = 2 ^ 30 := by decide +kernel
  have own {w} := @halves gram_null w (by simp [IsWord, null])
  --> own : ∀ {w : ℕ}, IsWord w → ↑(gram_halves (gram_crossed w - gram_null)) - (2 ^ 32 - 1 - ↑(gram_second w) - ↑(gram_first gram_null)) * (2 ^ 32 - 1 - ↑(gram_first w) - ↑(gram_second gram_null)) / 256 ∈ Set.Icc (-1) 0
  push_cast [null, wordDot, abs_le, Set.mem_Icc] at own halves ⊢
  --> own : ∀ {w : ℕ}, IsWord w → -1 ≤ … - (2 ^ 32 - 1 - ↑(gram_second w) - 1073741824) * (2 ^ 32 - 1 - ↑(gram_first w) - 1073741824) / 256 ∧ ↑(gram_halves (gram_crossed w - gram_null)) - (2 ^ 32 - 1 - ↑(gram_second w) - 1073741824) * (2 ^ 32 - 1 - ↑(gram_first w) - 1073741824) / 256 ≤ 0
  --> halves : ∀ {u v : ℕ}, IsWord u → IsWord v → -1 ≤ … ∧ ↑(gram_halves (gram_crossed v - u)) - (2 ^ 32 - 1 - ↑(gram_second v) - ↑(gram_first u)) * (2 ^ 32 - 1 - ↑(gram_first v) - ↑(gram_second u)) / 256 ≤ 0
  --> ⊢ -2 ≤ … + ((↑(gram_first u) - 2 ^ 30) * (↑(gram_first v) - 2 ^ 30) + (↑(gram_second u) - 2 ^ 30) * (↑(gram_second v) - 2 ^ 30)) / 256 ∧ ↑(gram_halves (gram_crossed u - gram_null)) + ↑(gram_halves (gram_crossed v - gram_null)) - (18014398492704768 + ↑(gram_halves (gram_crossed v - u))) + ((↑(gram_first u) - 2 ^ 30) * (↑(gram_first v) - 2 ^ 30) + (↑(gram_second u) - 2 ^ 30) * (↑(gram_second v) - 2 ^ 30)) / 256 ≤ 2
  constructor <;> linarith [own hu, own hv, halves hu hv]

/-- The scalar product of two words leaves next to nothing of the entry `x`. -/
def Cancels (u v x : ℕ) : Prop := x ≠ 0 ∧ |x - 2 ^ 60 - wordDot u v| ≤ (gram_slack + 2 : ℝ)

/-- The word `w` of a row cancels its last two entries, unless it is 0. -/
structure Solves (w u v x y : ℕ) : Prop where
  isWord : IsWord w
  cancels : w ≠ 0 → Cancels w u x ∧ Cancels w v y

theorem solves_zero {u v y : ℕ} : Solves 0 u v x y :=
  ⟨by simp [IsWord, gram_first, gram_second], by simp⟩

theorem solves_tested {w u v y : ℕ} : Solves (gram_tested w u v x y) u v x y := by
  have cancels {u x} (h : fixed_distance (gram_less x w u) gram_zero ≤ gram_slack) :
      Cancels w u x := by
    obtain ⟨ne, bounds⟩ : gram_less x w u ≠ 0 ∧ gram_less x w u ≤ 2 ^ 60 + gram_slack ∧
        2 ^ 60 ≤ gram_less x w u + gram_slack := by
      simp only [fixed_distance, gram_zero, gram_slack] at h ⊢
      --> h : gram_less x w u - 1152921504606846976 + (1152921504606846976 - gram_less x w u) ≤ 4194320
      --> ⊢ gram_less x w u ≠ 0 ∧ gram_less x w u ≤ 2 ^ 60 + 4194320 ∧ 2 ^ 60 ≤ gram_less x w u + 4194320
      omega
    have near := abs_le.1 (IsEntry.less (r := x - 2 ^ 60) (ε := 0) (by simp [IsEntry]) w u ne)
    --> near : -(0 + 2) ≤ ↑(gram_less x w u) - 2 ^ 60 - (↑x - 2 ^ 60 - wordDot w u) ∧ ↑(gram_less x w u) - 2 ^ 60 - (↑x - 2 ^ 60 - wordDot w u) ≤ 0 + 2
    rify at bounds
    --> bounds : ↑(gram_less x w u) ≤ 2 ^ 60 + ↑gram_slack ∧ 2 ^ 60 ≤ ↑(gram_less x w u) + ↑gram_slack
    exact ⟨(ne <| ite_eq_left ·), abs_le.2 (by constructor <;> linarith)⟩
  rw [gram_tested]
  --> ⊢ Solves (if gram_first w < 2147483648 ∧ gram_second w < 2147483648 ∧ fixed_distance (gram_less x w u) gram_zero ≤ gram_slack ∧ fixed_distance (gram_less y w v) gram_zero ≤ gram_slack then w else 0) u v x y
  split_ifs with h
  --> h : gram_first w < 2147483648 ∧ gram_second w < 2147483648 ∧ fixed_distance (gram_less x w u) gram_zero ≤ gram_slack ∧ fixed_distance (gram_less y w v) gram_zero ≤ gram_slack
  --> ⊢ Solves w u v x y
  exacts [⟨⟨h.1, h.2.1⟩, fun _ => h.2.2.imp cancels cancels⟩, solves_zero]

theorem gram_ratio_spec {root q : ℕ} (eq : gram_ratio x root = q) (ne : q ≠ 0) :
    (0 < root ∧ root < 2 ^ 30 ∧ q < 2 ^ 31 ∧ 2 ^ 59 < x) ∧
      |(x - 2 ^ 60 - (q - 2 ^ 30) * root / 256 : ℝ)| ≤ 2 ^ 22 := by
  simp only [gram_ratio] at eq
  --> eq : (if root < 1073741824 ∧ x - (1152921504606846976 - 4194304 * root) < 8388608 * root then (x - (1152921504606846976 - 4194304 * root)) * 256 / root else 0) = q
  split_ifs at eq with inside
  swap; /-> inside : ¬(root < 1073741824 ∧ x - (1152921504606846976 - 4194304 * root) < 8388608 * root);  eq : 0 = q -/ omega
  --> inside : root < 1073741824 ∧ x - (1152921504606846976 - 4194304 * root) < 8388608 * root
  --> eq : (x - (1152921504606846976 - 4194304 * root)) * 256 / root = q
  have large := Nat.div_ne_zero_iff.1 (eq ▸ ne)
  --> large : root ≠ 0 ∧ root ≤ (x - (1152921504606846976 - 4194304 * root)) * 256
  have floor := (Nat.div_eq_iff (by omega)).1 eq
  --> floor : q * root ≤ (x - (1152921504606846976 - 4194304 * root)) * 256 ∧ (x - (1152921504606846976 - 4194304 * root)) * 256 ≤ q * root + root - 1
  have bounds : q * root + 2 ^ 68 ≤ 256 * x + 2 ^ 30 * root ∧
    256 * x + 2 ^ 30 * root ≤ q * root + 2 ^ 68 + 2 ^ 30 := by omega
  rify at bounds
  --> bounds : ↑q * ↑root + 2 ^ 68 ≤ 256 * ↑x + 2 ^ 30 * ↑root ∧ 256 * ↑x + 2 ^ 30 * ↑root ≤ ↑q * ↑root + 2 ^ 68 + 2 ^ 30
  exact ⟨⟨by omega, inside.1, eq ▸ Nat.div_lt_of_lt_mul (by omega), by omega⟩,
    abs_le.2 (by constructor <;> linarith)⟩

theorem solves_solved {u v y : ℕ} : Solves (gram_solved u v x y) u v x y := by
  unfold gram_solved
  --> ⊢ Solves (have first := gram_ratio x (u - 4611686019501129728); have other := v % 4294967296; have second := gram_ratio (y + (first + other) * 4194304 - first * other / 256 - 4503599627370496) (v / 4294967296 - 1073741824); if first = 0 ∨ second = 0 then 0 else first + 4294967296 * second) u v x y
  extract_lets p r q
  --> p r q : ℕ  ⊢ Solves (if p = 0 ∨ q = 0 then 0 else p + 4294967296 * q) u v x y
  split_ifs with zero
  --> zero : p = 0 ∨ q = 0  ⊢ Solves 0 u v x y
  · exact solves_zero
  --> zero : ¬(p = 0 ∨ q = 0)  ⊢ Solves (p + 4294967296 * q) u v x y
  obtain ⟨first, left⟩ := gram_ratio_spec (q := p) rfl (by omega)
  --> first : 0 < u - 4611686019501129728 ∧ u - 4611686019501129728 < 2 ^ 30 ∧ p < 2 ^ 31 ∧ 2 ^ 59 < x
  --> left : |↑x - 2 ^ 60 - (↑p - 2 ^ 30) * ↑(u - 4611686019501129728) / 256| ≤ 2 ^ 22
  obtain ⟨second, right⟩ := gram_ratio_spec (q := q) rfl (by omega)
  --> second : 0 < v / 4294967296 - 1073741824 ∧ v / 4294967296 - 1073741824 < 2 ^ 30 ∧ q < 2 ^ 31 ∧ 2 ^ 59 < y + (p + r) * 4194304 - p * r / 256 - 4503599627370496
  --> right : |↑(y + (p + r) * 4194304 - p * r / 256 - 4503599627370496) - 2 ^ 60 - (↑q - 2 ^ 30) * ↑(v / 4294967296 - 1073741824) / 256| ≤ 2 ^ 22
  clear_value q p
  have halves : gram_first (p + 0x100000000 * q) = p ∧ gram_second (p + 0x100000000 * q) = q ∧
      gram_first u = u - 0x4000000040000000 + 2 ^ 30 ∧ gram_second u = 2 ^ 30 ∧
      gram_first v = r ∧ gram_second v = v / 0x100000000 - 0x40000000 + 2 ^ 30 := by
    simp only [gram_first, gram_second]
    --> ⊢ (p + 4294967296 * q) % 4294967296 = p ∧ (p + 4294967296 * q) / 4294967296 = q ∧ u % 4294967296 = u - 4611686019501129728 + 2 ^ 30 ∧ u / 4294967296 = 2 ^ 30 ∧ v % 4294967296 = r ∧ v / 4294967296 = …
    omega
  rw [Nat.sub_sub, Nat.cast_sub (by omega)] at right
  --> right : |↑(y + (p + r) * 4194304) - ↑(p * r / 256 + 4503599627370496) - 2 ^ 60 - …| ≤ 2 ^ 22
  have floor := cast_div_mem (p * r)
  --> floor : ↑(p * r / 256) * 256 ≤ ↑(p * r) ∧ ↑(p * r) ≤ ↑(p * r / 256) * 256 + 256
  refine ⟨by simp only [IsWord, halves]; omega, fun _ => ⟨⟨by omega, ?_⟩, by omega, ?_⟩⟩
  --> x✝ : p + 4294967296 * q ≠ 0  ⊢ |↑x - 2 ^ 60 - wordDot (p + 4294967296 * q) u| ≤ ↑gram_slack + 2
  all_goals
    push_cast [wordDot, halves, gram_slack, abs_le] at left right floor ⊢
    constructor <;> linarith

/-- The matrix is close to a positive one. -/
def IsNearlyPositive (n : ℕ) (M : ℕ → ℕ → ℝ) : Prop :=
  ∃ P, psd n P ∧ ∀ a < n, ∀ b < n, |M a b - P a b| ≤ gram_slack + 2000

/-- If two squares leave little of the last columns, then only the first `N` rows matter. -/
theorem IsNearlyPositive.extend {N : ℕ} {R : ℕ → ℕ → ℝ} {L : ℕ → ℕ} (le : N ≤ n)
    (h : IsNearlyPositive N fun a b => R a b - wordDot (L a) (L b)) (symm : ∀ a b, R a b = R b a)
    (small : ∀ a < n, ∀ b < n, N ≤ b → |R a b - wordDot (L a) (L b)| ≤ gram_slack + 2000) :
    IsNearlyPositive n R := by
  obtain ⟨P, pos, near⟩ := h
  --> P : ℕ → ℕ → ℝ;  pos : psd N P
  --> near : ∀ a < N, ∀ b < N, |(fun a b => R a b - wordDot (L a) (L b)) a b - P a b| ≤ ↑gram_slack + 2000
  refine ⟨fun a b => wordDot (L a) (L b) + if a < N ∧ b < N then P a b else 0, fun x => ?_,
    fun a ha b hb => ?_⟩
  --> x : ℕ → ℝ
  · simp only [mul_add, add_mul, sum_add_distrib]
    refine add_nonneg (psd_wordDot L x) ?_
    --> ⊢ 0 ≤ ∑ x_1 ∈ range n, ∑ x_2 ∈ range n, (x x_1 * if x_1 < N ∧ x_2 < N then P x_1 x_2 else 0) * x x_2
    simpa [ite_and, ← sum_filter, show {a ∈ range n | a < N} = range N by grind] using pos x
  --> a : ℕ;  ha : a < n;  b : ℕ;  hb : b < n
  --> ⊢ |R a b - (fun a b => wordDot (L a) (L b) + if a < N ∧ b < N then P a b else 0) a b| ≤ ↑gram_slack + 2000
  simp only [← sub_sub]
  --> ⊢ |R a b - wordDot (L a) (L b) - if a < N ∧ b < N then P a b else 0| ≤ ↑gram_slack + 2000
  split_ifs with both
  --> both : a < N ∧ b < N  ⊢ |R a b - wordDot (L a) (L b) - P a b| ≤ ↑gram_slack + 2000
  · exact near a both.1 b both.2
  --> both : ¬(a < N ∧ b < N)  ⊢ |R a b - wordDot (L a) (L b) - 0| ≤ ↑gram_slack + 2000
  obtain last | last : N ≤ b ∨ N ≤ a := by omega
  · simpa using small a ha b hb last
  · simpa [symm a, wordDot_comm] using small b hb a ha last

variable (n) (G : ℕ → ℕ → ℕ) (k N : ℕ) (O : ℕ → ℕ) (K : ℕ → ℕ → ℕ → ℕ → ℕ → ℕ → ℕ → ℕ)

/-- After `k` steps, the `n` rows of `G` are reduced to the `N` rows of a matrix `R`. To find an
entry of that, we add two terms `O`, and `K` subtracts a term `D`. -/
def IsFactoring : Prop := k ≤ 1000 →
  ∀ M : ℕ → ℕ → ℝ, (∀ a b, M a b = M b a) → (∀ a b, IsEntry (G a b) (M a b) 0) →
    ∃ (R : ℕ → ℕ → ℝ) (D : ℕ → ℕ → ℕ), (∀ a b, R a b = R b a) ∧
      (∀ a b c u v x y, K a b c u v x y = gram_word (b - a) u v (x - D a b) (y - D a c)) ∧
      (∀ a b, |O a + O b - (k * 0x3fffffff000000 + D a b) + (M a b - R a b)| ≤ 2 * k) ∧
      (IsNearlyPositive N R → IsNearlyPositive n M)

theorem IsFactoring.start : IsFactoring n G 0 n (fun _ => 0) fun a b _ => gram_word (b - a) :=
  fun _ M symm _ => ⟨M, 0, symm, by simp⟩

/-- One more word. If it leaves too much of the last two columns, then we keep all the rows. -/
theorem IsFactoring.step (h : IsFactoring n G k N O K) :
    let W a u v := K a (N - 1) (N - 2) u v (gram_start (G a (N - 1)) (O a + O (N - 1)) k)
      (gram_start (G a (N - 2)) (O a + O (N - 2)) k)
    let U := max 1 (if 0 < N then W (N - 1) 0 0 else 0)
    let V := max 1 (if 0 < N then W (N - 2) U 0 else 0)
    let L a := W a U V
    let halves r := r % 0x100000000 * (r / 0x100000000) / 256
    IsFactoring n G (k + 1) (if ∑ a ∈ range N, (1 - L a) = 0 then N - 2 else N)
      (fun a => O a + gram_halves (gram_crossed (L a) - gram_null)) fun a b c u v x y =>
        K a b c u v (x - halves (gram_crossed (L b) - L a))
          (y - halves (gram_crossed (L c) - L a)) := by
  intro W U V L halves room M symm given
  --> W : ℕ → ℕ → ℕ → ℕ;  U V : ℕ;  L halves : ℕ → ℕ;  room : k + 1 ≤ 1000;  M : ℕ → ℕ → ℝ
  --> symm : ∀ (a b : ℕ), M a b = M b a;  given : ∀ (a b : ℕ), IsEntry (G a b) (M a b) 0  ⊢ (long)
  obtain ⟨R, D, mirror, hands, near, back⟩ := h (by omega) M symm given
  --> R : ℕ → ℕ → ℝ;  D : ℕ → ℕ → ℕ;  mirror : ∀ (a b : ℕ), R a b = R b a
  --> hands : ∀ (a b c u v x y : ℕ), K a b c u v x y = gram_word (b - a) u v (x - D a b) (y - D a c)
  --> near : ∀ (a b : ℕ), |↑(O a) + ↑(O b) - (↑k * 18014398492704768 + ↑(D a b)) + (M a b - R a b)| ≤ 2 * ↑k
  --> back : IsNearlyPositive N R → IsNearlyPositive n M  ⊢ (long)
  obtain ⟨E, entry, eq⟩ : ∃ E : ℕ → ℕ → ℕ, (∀ a b, IsEntry (E a b) (R a b) (2 * k)) ∧ ∀ a,
      L a = if N - 1 - a < 2 then
        gram_tested (if N - 1 - a = 0 then U else V) U V (E a (N - 1)) (E a (N - 2))
      else gram_solved U V (E a (N - 1)) (E a (N - 2)) := by
    refine ⟨fun a b => gram_start (G a b) (O a + O b) k - D a b, fun a b => ?_, fun a =>
      (hands ..).trans <| (ite_eq_right (by omega)).trans (ite_eq_right (by omega))⟩
    --> a b : ℕ  ⊢ IsEntry ((fun a b => gram_start (G a b) (O a + O b) k - D a b) a b) (R a b) (2 * ↑k)
    convert (given a b).moved (plus := O a + O b) (minus := k * 0x3fffffff000000 + D a b)
      (by push_cast; exact near a b) using 1 <;> grind only [gram_start, gram_moved]
  clear_value L V U
  have solves (a) : Solves (L a) U V (E a (N - 1)) (E a (N - 2)) := by
    rw [eq]
    --> ⊢ Solves (if N - 1 - a < 2 then gram_tested (if N - 1 - a = 0 then U else V) U V (E a (N - 1)) (E a (N - 2)) else gram_solved U V (E a (N - 1)) (E a (N - 2))) U V (E a (N - 1)) (E a (N - 2))
    split
    --> h✝ : N - 1 - a < 2
    --> ⊢ Solves (gram_tested (if N - 1 - a = 0 then U else V) U V (E a (N - 1)) (E a (N - 2))) U V (E a (N - 1)) (E a (N - 2))
    exacts [solves_tested, solves_solved]
  refine ⟨fun a b => R a b - wordDot (L a) (L b),
    fun a b => gram_halves (gram_crossed (L b) - L a) + D a b,
    fun a b => congr($(mirror a b) - $(wordDot_comm ..)),
    by simp [hands, halves, gram_halves, gram_first, gram_second, Nat.sub_sub], fun a b => ?_,
    fun rest => back (rest.extend (by split <;> omega) mirror fun a ha b hb last => ?_)⟩
  --> a b : ℕ
  --> ⊢ |↑(… a) + ↑((fun a => O a + gram_halves (gram_crossed (L a) - gram_null)) b) - (↑(k + 1) * 18014398492704768 + ↑((fun a b => gram_halves (gram_crossed (L b) - L a) + D a b) a b)) + (M a b - (fun a b => R a b - wordDot (L a) (L b)) a b)| ≤ 2 * ↑(k + 1)
  · push_cast [abs_le]
    constructor <;>
      linarith [abs_le.1 (near a b), abs_le.1 ((solves a).isWord.winograd (solves b).isWord)]
  -- If we drop two rows, the checker has seen that little is left of their entries.
  --> rest : IsNearlyPositive (if ∑ a ∈ range N, (1 - L a) = 0 then N - 2 else N) fun a b => R a b - wordDot (L a) (L b)
  --> a : ℕ;  ha : a < N;  b : ℕ;  hb : b < N
  --> last : (if ∑ a ∈ range N, (1 - L a) = 0 then N - 2 else N) ≤ b
  --> ⊢ |R a b - wordDot (L a) (L b)| ≤ ↑gram_slack + 2000
  obtain ⟨all, last⟩ : (∀ a < N, 1 - L a = 0) ∧ N - 2 ≤ b := by
    split_ifs at last with all
    --> all : ∑ a ∈ range N, (1 - L a) = 0;  last : N - 2 ≤ b
    exacts [⟨by simpa using all, last⟩, by omega]
  obtain ⟨ne, small⟩ : Cancels (L a) (L b) (E a b) := by
    obtain ⟨rfl, own⟩ | ⟨rfl, own⟩ : b = N - 1 ∧ L b = U ∨ b = N - 2 ∧ L b = V := by
      have := all b hb
      --> this : 1 - L b = 0
      rw [eq, gram_tested] at this ⊢
      split_ifs at this ⊢ <;> omega
    --> ⊢ Cancels (L a) (L (N - 1)) (E a (N - 1))
    all_goals simp only [own, (solves a).cancels (by grind only [all a ha])]
  rify at room
  --> room : ↑k + 1 ≤ 1000
  exact abs_le.2 (by constructor <;> linarith [abs_le.1 (entry a b ne), abs_le.1 small])

/-- The `result` is 1 only if `G` stores a nearly positive matrix. -/
def IsVerdict (result : ℕ) : Prop := result = 1 → ∀ M : ℕ → ℕ → ℝ, (∀ a b, M a b = M b a) →
  (∀ a b, IsEntry (G a b) (M a b) 0) → IsNearlyPositive n M

/-- The factorisation succeeds if no row is left. -/
theorem IsFactoring.finish (h : IsFactoring n G k N O K) (few : k.ble 1000) :
    IsVerdict n G (if N = 0 then 1 else 0) := fun pass M symm given => by
  --> ⊢ IsNearlyPositive n M
  obtain rfl : N = 0 := by simpa using pass
  obtain ⟨R, D, -, -, -, back⟩ := h (Nat.le_of_ble_eq_true few) M symm given
  --> R : ℕ → ℕ → ℝ;  D : ℕ → ℕ → ℕ;  back : IsNearlyPositive 0 R → IsNearlyPositive n M
  exact back ⟨0, by simp [psd]⟩

/-- The steps, as the numerics writes them out. -/
structure GramTest where
  run : ℕ → (ℕ → ℕ → ℕ) → ℕ
  sound : ∀ n G, IsVerdict n G (run n G)

variable {n} in
/-- **The factorisation proves that `A - B` is positive.** It may scale the rows as it likes. -/
theorem GramTest.psd_of_run (test : GramTest) {A B : ℕ → ℕ → ℕ} {s : ℕ → ℕ} (pos : ∀ a, 0 < s a)
    (symm : ∀ a b, A a b = A b a ∧ B a b = B b a)
    (h : test.run n (fun a b =>
      gram_entry (A a b) (B a b) (s a * s b) (if a = b then n else 0)) = 1) :
    psd n fun a b => A a b - B a b := by
  have entry (x y t r) :
      IsEntry (gram_entry x y t r) ((x - y) * t - r * (gram_slack + 2000)) 0 := by
    intro ne
    --> ne : gram_entry x y t r ≠ 0
    --> ⊢ |↑(gram_entry x y t r) - 2 ^ 60 - ((↑x - ↑y) * ↑t - ↑r * (↑gram_slack + 2000))| ≤ 0
    have : gram_entry x y t r + y * t + r * (gram_slack + 2000) = 2 ^ 60 + x * t := by
      simp only [gram_entry, gram_zero, Nat.sub_mul] at ne ⊢
      --> ne : 1152921504606846976 + (x * t - y * t) - (y * t - x * t) - r * (gram_slack + 2000) ≠ 0
      --> ⊢ 1152921504606846976 + (x * t - y * t) - (y * t - x * t) - r * (gram_slack + 2000) + y * t + r * (gram_slack + 2000) = 2 ^ 60 + x * t
      omega
    rify at this
    --> this : ↑(gram_entry x y t r) + ↑y * ↑t + ↑r * (↑gram_slack + 2000) = 2 ^ 60 + ↑x * ↑t
    exact abs_nonpos_iff.2 (by linarith)
  obtain ⟨P, positive, near⟩ := test.sound _ _ h _
    (fun a b => by simp only [symm a b, mul_comm (s a), @eq_comm _ a]) fun _ _ => entry _ _ _ _
  --> P : ℕ → ℕ → ℝ;  positive : psd n P
  --> near : ∀ a < n, ∀ b < n, |(fun x x_1 => (↑(A x x_1) - ↑(B x x_1)) * ↑(s x * s x_1) - ↑(if x = x_1 then n else 0) * (↑gram_slack + 2000)) a b - P a b| ≤ ↑gram_slack + 2000
  refine psd_of_scaled (psd_of_rows (A := fun a b => (A a b - B a b) * (s a * s b)) positive
    (fun _ _ => gram_slack + 2000) (by simp) fun a ha b hb => ?_) (1 / s ·) fun a _ b _ => ?_
  --> a : ℕ;  ha : a < n;  b : ℕ;  hb : b < n
  --> ⊢ |(↑(A a b) - ↑(B a b)) * (↑(s a) * ↑(s b)) - (P a b + if a = b then ∑ c ∈ range n, (↑gram_slack + 2000) else 0)| ≤ ↑gram_slack + 2000
  · simpa [sub_add_eq_sub_sub_swap, mul_add, ite_add_ite] using near a ha b hb
  --> a : ℕ;  x✝¹ : a < n;  b : ℕ;  x✝ : b < n
  --> ⊢ ↑(A a b) - ↑(B a b) = 1 / ↑(s a) * (1 / ↑(s b)) * ((↑(A a b) - ↑(B a b)) * (↑(s a) * ↑(s b)))
  · field [(pos a).ne', (pos b).ne']

end

end Jellium.Triangle

end Triangle.GramFacts

section Triangle.CombFacts

/-! # A matrix of cosine series is positive if its control matrices are

It is an average of them, but for small *aliases* of its highest terms. The diagonal pays for those.
A *comb* says how many controls there are, and how many terms have no alias. -/

open Finset Numerics Real

namespace Jellium.Triangle

open Calculus

variable {n s : ℕ} {A B E : ℕ → ℕ → ℝ} {S T : ℕ → ℝ}

/-- The matrix `A` stays positive when its diagonal has paid `S`. -/
def Exceeds (n : ℕ) (A : ℕ → ℕ → ℝ) (S : ℕ → ℝ) : Prop :=
  psd n fun a b => A a b - if a = b then S a else 0

/-- What the diagonal can spare covers the errors `E`. -/
theorem Exceeds.of_near (h : Exceeds n B T) (price : ℕ → ℝ) (pos : ∀ a < n, 0 < price a)
    (symm : ∀ a b, E a b = E b a) (near : ∀ a < n, ∀ b < n, |A a b - B a b| ≤ E a b)
    (pays : ∀ a < n, S a + (∑ b ∈ range n, E a b * price b) / price a ≤ T a) : Exceeds n A S :=
  psd_of_prices h pos (fun a ha => le_sub_iff_add_le'.2 (pays a ha)) symm fun a ha b hb =>
    le_trans (by split <;> simp) (near a ha b hb)

/-- We may multiply each row and its column by a number. -/
theorem Exceeds.scaled (h : Exceeds n B T) (u : ℕ → ℝ) (eq : ∀ a, S a = u a * u a * T a)
    (scaled : ∀ a < n, ∀ b < n, A a b = u a * u b * B a b) : Exceeds n A S :=
  psd_of_scaled h u fun a ha b hb => by grind only [scaled a ha b hb]

variable {terms : ℕ → ℕ → ℕ} {k : ℕ → ℕ → ℕ → ℕ} {c : ℕ → ℕ → ℕ → ℝ}

/-- The aliased series is an average of its control matrices. -/
theorem exceeds_aliased {N M : ℕ} (pos : 0 < N) (le : N ≤ 2 * M) (α : ℝ)
    (low : ∀ a < n, ∀ b < n, ∀ i < terms a b, N + k a b i ≤ 2 * M)
    (h : ∀ j < M,
      Exceeds n (fun a b => ∑ i ∈ range (terms a b), c a b i * controlWeight N M j (k a b i)) S) :
    Exceeds n (fun a b => ∑ i ∈ range (terms a b), c a b i * aliased N M α (k a b i)) S := by
  intro v
  --> v : ℕ → ℝ
  let all := (range n).sigma fun a => (range n).sigma (range <| terms a ·)
  have scalar (r : ℝ) := sum_aliased_mem (K := {f | r ≤ f 0}) (s := fun _ => all)
    (k := fun _ ⟨a, b, i⟩ => k a b i) (c := fun _ ⟨a, b, i⟩ => v a * c a b i * v b)
    (convex_halfSpace_ge (f := fun f : ℕ → ℝ => f 0) (LinearMap.proj 0).isLinear r) pos le
    (by simp +contextual [all, low]) α
  --> scalar : ∀ (r : ℝ), (∀ j < M, (fun e => ∑ i ∈ all, (match i with | ⟨a, ⟨b, i⟩⟩ => v a * c a b i * v b) * controlWeight N M j (match i with | ⟨a, ⟨b, i⟩⟩ => k a b i)) ∈ {f | r ≤ f 0}) → (fun e => ∑ i ∈ all, (match i with | ⟨a, ⟨b, i⟩⟩ => v a * c a b i * v b) * aliased N M α (match i with | ⟨a, ⟨b, i⟩⟩ => k a b i)) ∈ {f | r ≤ f 0}
  simp only [all, sum_sigma, mul_right_comm _ (v _), ← sum_mul] at scalar
  --> scalar : ∀ (r : ℝ), (∀ j < M, (fun e => ∑ x ∈ range n, ∑ x_1 ∈ range n, (∑ i ∈ range (terms x x_1), v x * c x x_1 i * controlWeight N M j (k x x_1 i)) * v x_1) ∈ {f | r ≤ f 0}) → (fun e => ∑ x ∈ range n, ∑ x_1 ∈ range n, (∑ i ∈ range (terms x x_1), v x * c x x_1 i * aliased N M α (k x x_1 i)) * v x_1) ∈ {f | r ≤ f 0}
  simp only [mul_assoc (v _) (c ..), ← mul_sum] at scalar
  --> scalar : ∀ (r : ℝ), (∀ j < M, (fun e => ∑ x ∈ range n, ∑ x_1 ∈ range n, (v x * ∑ i ∈ range (terms x x_1), c x x_1 i * controlWeight N M j (k x x_1 i)) * v x_1) ∈ {f | r ≤ f 0}) → (fun e => ∑ x ∈ range n, ∑ x_1 ∈ range n, (v x * ∑ i ∈ range (terms x x_1), c x x_1 i * aliased N M α (k x x_1 i)) * v x_1) ∈ {f | r ≤ f 0}
  simp only [Exceeds, psd, mul_sub, sub_mul, sum_sub_distrib, sub_nonneg] at h ⊢
  --> h : ∀ j < M, ∀ (x : ℕ → ℝ), ∑ x_1 ∈ range n, ∑ x_2 ∈ range n, (x x_1 * if x_1 = x_2 then S x_1 else 0) * x x_2 ≤ ∑ x_1 ∈ range n, ∑ x_2 ∈ range n, (x x_1 * ∑ i ∈ range (terms x_1 x_2), c x_1 x_2 i * controlWeight N M j (k x_1 x_2 i)) * x x_2
  --> ⊢ ∑ x ∈ range n, ∑ x_1 ∈ range n, (v x * if x = x_1 then S x else 0) * v x_1 ≤ ∑ x ∈ range n, ∑ x_1 ∈ range n, (v x * ∑ i ∈ range (terms x x_1), c x x_1 i * aliased N M α (k x x_1 i)) * v x_1
  exact scalar _ (h · · v)

theorem comb_share_eq (j k : ℕ) :
    comb_share s j k = controlWeight (comb_exact s) (comb_controls s) j k / comb_gain s := rfl

theorem comb_share_mirror {j : ℕ} (hj : j < comb_controls s) (k : ℕ) :
    comb_share s j k = (-1) ^ k * comb_share s (comb_controls s - 1 - j) k := by
  obtain sign | sign := neg_one_pow_eq_or ℝ k <;> simp [comb_share_eq, controlWeight,
    nodeAngle_reflect hj, mul_sub, cos_nat_mul_pi_sub, sign, neg_div]

theorem comb_alias_eq_zero {k : ℕ} (h : k < comb_exact s) : comb_alias s k = 0 := by
  rw [comb_alias, show comb_damping s = korovkin _ from rfl, korovkin_eq_zero (by omega), zero_div,
    abs_zero]

/-- **A series exceeds `S` at every angle, if its controls can also pay for its aliases `E`.** -/
theorem exceeds_of_comb (ready : comb_ready s = 1) {price : ℕ → ℝ} (pos : ∀ a < n, 0 < price a)
    (symm : ∀ a b, E a b = E b a)
    (low : ∀ a < n, ∀ b < n, ∀ i < terms a b, k a b i < comb_degrees s)
    (aliases : ∀ a < n, ∀ b < n,
      ∑ i ∈ range (terms a b), |c a b i| * comb_alias s (k a b i) ≤ E a b)
    (h : ∀ j < comb_controls s,
      Exceeds n (fun a b => ∑ i ∈ range (terms a b), c a b i * comb_share s j (k a b i))
        fun a => (S a + (∑ b ∈ range n, E a b * price b) / price a) / comb_gain s) (α : ℝ) :
    Exceeds n (fun a b => ∑ i ∈ range (terms a b), c a b i * cos (k a b i * α)) S := by
  obtain ⟨some, enough, gain, -⟩ := of_flag ready
  --> some : 0 < comb_exact s;  enough : comb_exact s + comb_degrees s ≤ 2 * comb_controls s
  --> gain : 0 < comb_gain s
  refine (exceeds_aliased (c := c) some (by omega) α
    (fun a ha b hb i hi => (Nat.add_le_add_left (low a ha b hb i hi).le _).trans enough)
    fun j hj => (h j hj).scaled (fun _ => √(comb_gain s)) ?_ ?_).of_near price pos symm
      (fun a ha b hb => le_trans ?_ (aliases a ha b hb)) fun _ _ => le_rfl
  --> j : ℕ;  hj : j < comb_controls s
  --> ⊢ ∀ (a : ℕ), S a + (∑ b ∈ range n, E a b * price b) / price a = √(comb_gain s) * √(comb_gain s) * ((S a + (∑ b ∈ range n, E a b * price b) / price a) / comb_gain s)
  · simp [mul_self_sqrt gain.le, mul_div_cancel₀ _ gain.ne']
  --> j : ℕ;  hj : j < comb_controls s
  --> ⊢ ∀ a < n, ∀ b < n, ∑ i ∈ range (terms a b), c a b i * controlWeight (comb_exact s) (comb_controls s) j (k a b i) = √(comb_gain s) * √(comb_gain s) * ∑ i ∈ range (terms a b), c a b i * comb_share s j (k a b i)
  · simp [mul_self_sqrt gain.le, comb_share_eq, ← mul_div_assoc, ← sum_div, gain.ne']
  --> a : ℕ;  ha : a < n;  b : ℕ;  hb : b < n
  --> ⊢ |… - ∑ i ∈ range (terms a b), c a b i * aliased (comb_exact s) (comb_controls s) α (k a b i)| ≤ ∑ i ∈ range (terms a b), |c a b i| * comb_alias s (k a b i)
  grw [← sum_sub_distrib, abs_sum_le_sum_abs]
  --> ⊢ ∑ i ∈ range (terms a b), |c a b i * cos (↑(k a b i) * α) - …| ≤ …
  gcongr with i
  --> i : ℕ;  a✝ : i ∈ range (terms a b)  ⊢ … ≤ |c a b i| * comb_alias s (k a b i)
  grw [← mul_sub, aliased, sub_sub_cancel, abs_mul, abs_mul, abs_cos_le_one, mul_one]
  --> ⊢ |c a b i| * |korovkin (2 * comb_controls s + 1 - comb_exact s) (2 * comb_controls s - k a b i) / korovkin (2 * comb_controls s + 1 - comb_exact s) (k a b i)| ≤ |c a b i| * comb_alias s (k a b i)
  rfl

end Jellium.Triangle

end Triangle.CombFacts

section Triangle.CubeFacts

/-! # A matrix of Chebyshev series is positive on the cube

A comb reduces that claim to some planes, a comb on each plane reduces it to some rays, and a comb
on each ray to some constant matrices, which the checker factorises. At each step, the diagonal
takes on a debt for the aliases and for rounding. That text is part of an inner function of the
numerics, and its length depends on the data, so `with_cube_test%` finds it and names it. -/

open Finset Numerics Real

namespace Jellium.Triangle

open Calculus

noncomputable section

attribute [local congr] sum_below_congr

variable {n m d e i s : ℕ}

/-! ## Where the coefficients are stored -/

theorem digit_eq (h : i < m) (n : ℕ) : (m * n + i) / m = n ∧ (m * n + i) % m = i :=
  (Nat.div_mod_unique h.pos).2 ⟨add_comm .., h⟩

theorem cube_entry_eq (a b : ℕ) : cube_entry a b = max a b * (max a b + 1) / 2 + min a b := by
  obtain lt | le := lt_or_ge b a
  --> lt : b < a
  exacts [by simp [cube_entry, lt, lt.le], by simp [cube_entry, le, le.not_gt]]

theorem cube_entry_comm (a b : ℕ) : cube_entry a b = cube_entry b a := by
  simp only [cube_entry_eq, max_comm, min_comm]

theorem cube_entry_lt {a b : ℕ} (ha : a < cube_rows m) (hb : b < cube_rows m) :
    cube_entry a b < cube_entries m := by
  have : max a b * (max a b + 1) + 2 * (max a b + 1) ≤ cube_rows m * (cube_rows m + 1) := by
    have le : max a b + 1 ≤ cube_rows m := max_lt ha hb
    linarith [Nat.mul_le_mul le le]
  simp only [cube_entries, cube_entry_eq, Nat.max_zero]
  --> ⊢ max a b * (max a b + 1) / 2 + min a b < cube_rows m * (cube_rows m + 1) / 2 + min (cube_rows m) 0
  omega

theorem digit_lt {k : ℕ} (hi : i < cube_span m d e) (hk : k < cube_terms m e d) :
    cube_terms m e d * i + k < cube_span m (d + 1) e := by
  simp only [cube_span, prod_range_succ] at hi ⊢
  --> hi : i < ∏ k ∈ range d, cube_terms m e k
  --> ⊢ cube_terms m e d * i + k < (∏ k ∈ range d, cube_terms m e k) * cube_terms m e d
  nlinarith

theorem place_lt_iff (hi : i < cube_span m d e) (k : ℕ) :
    cube_start m d e + i < cube_start m d k ↔ e < k := by
  have next (e) : cube_start m d (e + 1) = cube_start m d e + cube_span m d e := by
    rw [cube_start]
    --> ⊢ (if e + 1 = 0 then 0 else cube_start m d (e + 1 - 1) + cube_span m d (e + 1 - 1)) = cube_start m d e + cube_span m d e
    simp
  have mono : Monotone (cube_start m d) := monotone_nat_of_le_succ (by simp [next])
  have := next e ▸ @mono (e + 1) k
  --> this : e + 1 ≤ k → cube_start m d e + cube_span m d e ≤ cube_start m d k
  have := @mono k e
  --> this : k ≤ e → cube_start m d k ≤ cube_start m d e
  omega

/-- Bisection finds the entry to which a place in a table belongs. -/
theorem cube_owner_eq (he : e < cube_entries m) (hi : i < cube_span m d e) :
    cube_owner m d (cube_start m d e + i) = e := by
  suffices ∀ low count, low ≤ e → e < low + count →
    cube_search m d (cube_start m d e + i) low count = e from this _ _ e.zero_le (by simpa)
  --> ⊢ ∀ (low count : ℕ), low ≤ e → e < low + count → cube_search m d (cube_start m d e + i) low count = e
  intro low count
  --> low count : ℕ
  have before := place_lt_iff hi
  --> before : ∀ (k : ℕ), cube_start m d e + i < cube_start m d k ↔ e < k
  generalize cube_start m d e + i = place at before
  --> place : ℕ;  before : ∀ (k : ℕ), place < cube_start m d k ↔ e < k
  --> ⊢ low ≤ e → e < low + count → cube_search m d place low count = e
  fun_induction cube_search <;> simp only [before] at * <;> omega

theorem cube_hinted_eq (he : e < cube_entries m) (hi : i < cube_span m 3 e) (hint : ℕ) :
    cube_hinted m (cube_start m 3 e + i) hint = e := by
  simp only [cube_hinted, ← not_lt, place_lt_iff hi, cube_owner_eq he hi]
  --> ⊢ (if ¬e < hint ∧ e < hint + 1 then hint else e) = e
  split <;> omega

/-- The table of the coefficients. -/
def cubeTable (m : ℕ) (coeff : ℕ → ℕ → ℕ → ℕ → ℕ) (i : ℕ) : ℕ :=
  let e := cube_hinted m i (cube_owner m 3 (64 * (i / 64)))
  let k := i - cube_start m 3 e
  let r := k / cube_terms m e 2
  coeff e (r / cube_terms m e 1) (r % cube_terms m e 1) (k % cube_terms m e 2)

variable {coeff : ℕ → ℕ → ℕ → ℕ → ℕ}

theorem cubeTable_eq {j k : ℕ} (he : e < cube_entries m) (hi : i < cube_terms m e 0)
    (hj : j < cube_terms m e 1) (hk : k < cube_terms m e 2) :
    cubeTable m coeff (cube_start m 3 e + (cube_terms m e 2 * (cube_terms m e 1 * i + j) + k)) =
      coeff e i j k := by
  simp only [cubeTable, add_tsub_cancel_left, digit_eq hj, digit_eq hk,
    cube_hinted_eq he (digit_lt (digit_lt (i := i) (by simpa [cube_span]) hj) hk)]

/-! ## One axis at a time -/

section

variable (m d s) (θ : ℕ → ℝ) (table : ℕ → ℕ) (c : ℕ → ℕ → ℝ) (debt : ℕ → ℝ)

/-- The coefficient `i` of the entry `e`, while `d` axes remain. -/
def stored (e i : ℕ) : ℝ := fixed_value (table (cube_start m d e + i))

/-- The product of cosines that it multiplies, at the angles `θ`. -/
def cosines (e : ℕ) : (d i : ℕ) → ℝ
  | 0, _ => 1
  | d + 1, i =>
    cosines e d (i / cube_terms m e d) * cos (cube_degree m d e (i % cube_terms m e d) * θ d)

/-- The matrix with the coefficients `c` can pay its debts, which count in the last place. -/
def Pays : Prop :=
  Exceeds (cube_rows m) (fun a b => letI e := cube_entry a b
    ∑ i ∈ range (cube_span m d e), cosines m θ e d i * c e i) (debt · / fixed_one)

/-- The coefficients after a sum along the axis `d`, with a weight for each degree. -/
def summed (weight : ℕ → ℝ) (e i : ℕ) : ℝ :=
  ∑ k ∈ range (cube_terms m e d), weight (cube_degree m d e k) * c e (cube_terms m e d * i + k)

/-- The total size of an entry's aliases along that axis, for the comb `s`. -/
def aliasSize (e : ℕ) : ℝ :=
  letI n := cube_terms m e d
  letI low := comb_exact s / comb_step s
  ∑ k ∈ range (n - low), comb_alias s (cube_degree m d e (low + k)) *
    (∑ i ∈ range (cube_span m d e),
      fixed_distance (table (cube_start m (d + 1) e + (n * i + (low + k)))) fixed_one : ℕ)

/-- What the row `a` owes at each control of that comb. -/
def nextDebt (a : ℕ) : ℝ := cube_debt m d s a (debt a) <|
  ∑ b ∈ range (cube_rows m), aliasSize m d s table (cube_entry a b) * cube_price m b

end

variable {θ debt : ℕ → ℝ} {table : ℕ → ℕ} {c : ℕ → ℕ → ℝ}

theorem abs_sum_cosines_le (f : ℕ → ℝ) :
    |∑ i ∈ range n, cosines m θ e d i * f i| ≤ ∑ i ∈ range n, |f i| := by
  have small (i) : |cosines m θ e d i| ≤ 1 := by
    fun_induction cosines
    --> ⊢ |1| ≤ 1
    exacts [abs_one.le, by grw [abs_mul, abs_cos_le_one, mul_one]; /-> ih1✝ : |cosines m θ e d✝ (i✝ / cube_terms m e d✝)| ≤ 1  ⊢ |cosines m θ e d✝ (i✝ / cube_terms m e d✝)| ≤ 1 -/ assumption]
  exact (abs_sum_le_sum_abs ..).trans (sum_le_sum fun i _ => by grw [abs_mul, small, one_mul])

theorem pays_succ_iff :
    Pays m (d + 1) θ c debt ↔ Pays m d θ (summed m d c fun k => cos (k * θ d)) debt := by
  simp only [Pays, summed, mul_sum, ← sum_range_mul_div_mod, Nat.div_add_mod, cosines, mul_assoc,
    cube_span, prod_range_succ]

/-- Rounding costs three units for each term that was summed. -/
theorem Pays.of_near {next : ℕ → ℕ → ℕ} {paid : ℕ → ℝ}
    (h : Pays m d θ (fixed_value <| next · ·) paid) (le : ∀ a < cube_rows m, debt a ≤ paid a)
    (near : ∀ a < cube_rows m, ∀ b < cube_rows m, letI e := cube_entry a b
      ∀ i < cube_span m d e, Near (next e i) (c e i) 1 (3 * cube_terms m e d : ℕ)) :
    Pays m d θ c fun a => debt a - cube_noise m d a := by
  refine Exceeds.of_near h 1 (E := fun a b => 3 * cube_span m (d + 1) (cube_entry a b) / fixed_one)
    (by simp) (by simp [cube_entry_comm]) (fun a ha b hb => ?_) fun a ha => ?_
  --> a : ℕ;  ha : a < cube_rows m;  b : ℕ;  hb : b < cube_rows m
  --> ⊢ |∑ i ∈ range (cube_span m d (cube_entry a b)), cosines m θ (cube_entry a b) d i * c (cube_entry a b) i - ∑ i ∈ range (cube_span m d (cube_entry a b)), cosines m θ (cube_entry a b) d i * (fun x1 x2 => fixed_value (next x1 x2)) (cube_entry a b) i| ≤ 3 * ↑(cube_span m (d + 1) (cube_entry a b)) / ↑fixed_one
  · simp only [← sum_sub_distrib, ← mul_sub]
    --> ⊢ |∑ i ∈ …, cosines m θ (cube_entry a b) d i * (c (cube_entry a b) i - fixed_value (next (cube_entry a b) i))| ≤ …
    grw [abs_sum_cosines_le, sum_le_card_nsmul _ _ _ fun i hi =>
      (abs_sub_comm ..).trans_le (near a ha b hb i (mem_range.1 hi)).error]
    --> ⊢ #(range (cube_span m d (cube_entry a b))) • (↑(3 * cube_terms m (cube_entry a b) d) / ↑fixed_one) ≤ …
    exact le_of_eq (by simp [cube_span, prod_range_succ]; /-> ⊢ (∏ i ∈ range d, ↑(cube_terms m (cube_entry a b) i)) * (3 * ↑(cube_terms m (cube_entry a b) d) / ↑fixed_one) = 3 * ((∏ i ∈ range d, ↑(cube_terms m (cube_entry a b) i)) * ↑(cube_terms m (cube_entry a b) d)) / ↑fixed_one -/ ring)
  --> a : ℕ;  ha : a < cube_rows m
  --> ⊢ (fun a => debt a - ↑(cube_noise m d a)) a / ↑fixed_one + (∑ b ∈ range (cube_rows m), 3 * ↑(cube_span m (d + 1) (cube_entry a b)) / ↑fixed_one * 1 b) / 1 a ≤ paid a / ↑fixed_one
  · grw [← le a ha]
    --> ⊢ … ≤ debt a / ↑fixed_one
    simp [cube_noise, ← sum_div, sub_div]

section

variable (ready : cube_ready m = 1)
include ready

/-- A mirror image along the last axis only changes the signs of the odd rows. -/
theorem Pays.mirror {j : ℕ} (hj : j < comb_controls s)
    (h : Pays m 2 θ (summed m 2 c (comb_share s (comb_controls s - 1 - j))) debt) :
    Pays m 2 θ (summed m 2 c (comb_share s j)) debt := by
  refine h.scaled ((-1) ^ cube_odd m ·) (by simp [← pow_add]) fun a ha b hb => ?_
  --> a : ℕ;  ha : a < cube_rows m;  b : ℕ;  hb : b < cube_rows m
  --> ⊢ ∑ i ∈ range (cube_span m 2 (cube_entry a b)), cosines m θ (cube_entry a b) 2 i * summed m 2 c (comb_share s j) (cube_entry a b) i = (-1) ^ cube_odd m a * (-1) ^ cube_odd m b * ∑ i ∈ range (cube_span m 2 (cube_entry a b)), cosines m θ (cube_entry a b) 2 i * summed m 2 c (comb_share s (comb_controls s - 1 - j)) (cube_entry a b) i
  have sign (k) : (-1 : ℝ) ^ cube_degree m 2 (cube_entry a b) k =
      (-1) ^ cube_odd m a * (-1) ^ cube_odd m b := by
    simp [cube_degree, (of_flag ready).1 a ha b hb, pow_add, ← neg_one_pow_eq_pow_mod_two]
  simp only [summed, comb_share_mirror hj, sign, mul_sum]
  congr! 2
  --> a✝¹ : i✝¹ < cube_span m 2 (cube_entry a b);  a✝ : i✝ < cube_terms m (cube_entry a b) 2
  --> ⊢ cosines m θ (cube_entry a b) 2 i✝¹ * (… * comb_share s (comb_controls s - 1 - j) (cube_degree m 2 (cube_entry a b) i✝) * c (cube_entry a b) (cube_terms m (cube_entry a b) 2 * i✝¹ + i✝)) = (-1) ^ cube_odd m a * (-1) ^ cube_odd m b * (cosines m θ (cube_entry a b) 2 i✝¹ * (comb_share s (comb_controls s - 1 - j) (cube_degree m 2 (cube_entry a b) i✝) * c (cube_entry a b) (cube_terms m (cube_entry a b) 2 * i✝¹ + i✝)))
  ring

variable (suits : cube_suits m d s = 1) (hd : d < 3)
include suits hd

/-- A comb that suits the cube has all the degrees of each entry. -/
theorem exists_degrees {a b : ℕ} (ha : a < cube_rows m) (hb : b < cube_rows m) :
    ∃ q < comb_step s, (∀ k, cube_degree m d (cube_entry a b) k = comb_step s * k + q) ∧
      cube_terms m (cube_entry a b) d * comb_step s ≤ comb_degrees s := by
  have parity := (of_flag ready).1 a ha b hb
  --> parity : cube_parity m (cube_entry a b) = (cube_odd m a + cube_odd m b) % 2
  have short := (of_flag ready).2.1 _ (cube_entry_lt ha hb) d hd
  --> short : cube_terms m (cube_entry a b) d ≤ cube_longest m d
  use cube_degree m d (cube_entry a b) 0
  --> ⊢ cube_degree m d (cube_entry a b) 0 < comb_step s ∧ (∀ (k : ℕ), cube_degree m d (cube_entry a b) k = comb_step s * k + cube_degree m d (cube_entry a b) 0) ∧ …
  simp only [of_flag suits, cube_degree, cube_whole]
  --> ⊢ ((if d < 2 then 0 else 2 * 0 + cube_parity m (cube_entry a b)) < if d < 2 then 1 else 2 * 1) ∧ (∀ (k : ℕ), (if d < 2 then k else 2 * k + cube_parity m (cube_entry a b)) = (if d < 2 then 1 else 2 * 1) * k + if d < 2 then 0 else 2 * 0 + cube_parity m (cube_entry a b)) ∧ (cube_terms m (cube_entry a b) d * if d < 2 then 1 else 2 * 1) ≤ if d < 2 then cube_longest m d else 2 * cube_longest m d
  split <;> exact ⟨by omega, by simp, by omega⟩

/-- So its weights are rounded as they should be, and their sizes add up to at most one. -/
theorem comb_weights {a b j : ℕ} (ha : a < cube_rows m) (hb : b < cube_rows m)
    (hj : j < comb_controls s) : letI e := cube_entry a b
    (∀ k < cube_terms m e d, comb_weight s j (cube_degree m d e k) =
      fixed_round (comb_share s j (cube_degree m d e k))) ∧
      ∑ k ∈ range (cube_terms m e d), |comb_share s j (cube_degree m d e k)| ≤ 1 := by
  obtain ⟨q, hq, degree, short⟩ := exists_degrees ready suits hd ha hb
  --> q : ℕ;  hq : q < comb_step s
  --> degree : ∀ (k : ℕ), cube_degree m d (cube_entry a b) k = comb_step s * k + q
  --> short : cube_terms m (cube_entry a b) d * comb_step s ≤ comb_degrees s
  simp only [degree]
  --> ⊢ (∀ k < cube_terms m (cube_entry a b) d, comb_weight s j (comb_step s * k + q) = fixed_round (comb_share s j (comb_step s * k + q))) ∧ ∑ i ∈ …, |comb_share s j (comb_step s * i + q)| ≤ 1
  refine ⟨fun k hk => ite_eq_left ⟨hj, by nlinarith⟩,
    le_trans ?_ ((of_flag (of_flag suits).1).2.2.2 q hq j hj)⟩
  --> ⊢ … ≤ ∑ k ∈ range (comb_degrees s / comb_step s), |comb_share s j (comb_step s * k + q)|
  gcongr
  --> ⊢ cube_terms m (cube_entry a b) d ≤ comb_degrees s / comb_step s
  exact (Nat.le_div_iff_mul_le hq.pos).2 short

/-- **A table can pay its debts, if its sums at the controls of a comb can pay the next ones.** -/
theorem pays_of_controls (h : ∀ j < comb_controls s,
      Pays m d θ (summed m d (stored m (d + 1) table) (comb_share s j))
        fun a => nextDebt m d s table debt a - cube_noise m d a) :
    Pays m (d + 1) θ (stored m (d + 1) table) debt := by
  have swap (e c w) : ∑ i ∈ range (cube_span m d e), cosines m θ e d i * summed m d c w e i =
      ∑ k ∈ range (cube_terms m e d), (∑ i ∈ range (cube_span m d e),
        cosines m θ e d i * c e (cube_terms m e d * i + k)) * w (cube_degree m d e k) := by
    simp only [summed, mul_sum, sum_mul, mul_assoc, mul_comm (w _)]
    --> ⊢ ∑ i ∈ range (cube_span m d e), ∑ i_1 ∈ range (cube_terms m e d), cosines m θ e d i * (c e (cube_terms m e d * i + i_1) * w (cube_degree m d e i_1)) = ∑ i ∈ range (cube_terms m e d), ∑ i_1 ∈ range (cube_span m d e), cosines m θ e d i_1 * (c e (cube_terms m e d * i_1 + i) * w (cube_degree m d e i))
    exact sum_comm
  rw [pays_succ_iff]
  --> ⊢ Pays m d θ (summed m d (stored m (d + 1) table) fun k => cos (↑k * θ d)) debt
  simp only [Pays, swap] at h ⊢
  --> h : ∀ j < comb_controls s, Exceeds (cube_rows m) (fun a b => ∑ k ∈ range (cube_terms m (cube_entry a b) d), (∑ i ∈ range (cube_span m d (cube_entry a b)), cosines m θ (cube_entry a b) d i * stored m (d + 1) table (cube_entry a b) (cube_terms m (cube_entry a b) d * i + k)) * comb_share s j (cube_degree m d (cube_entry a b) k)) fun x => (nextDebt m d s table debt x - ↑(cube_noise m d x)) / ↑fixed_one
  --> ⊢ Exceeds (cube_rows m) (fun a b => ∑ k ∈ range (cube_terms m (cube_entry a b) d), (∑ i ∈ range (cube_span m d (cube_entry a b)), cosines m θ (cube_entry a b) d i * stored m (d + 1) table (cube_entry a b) (cube_terms m (cube_entry a b) d * i + k)) * cos (↑(cube_degree m d (cube_entry a b) k) * θ d)) fun x => debt x / ↑fixed_one
  refine exceeds_of_comb (E := fun a b => aliasSize m d s table (cube_entry a b) / fixed_one)
    (of_flag suits).1 (of_flag ready).2.2.1 (by simp [cube_entry_comm])
    (fun a ha b hb k hk => ?_) (fun a ha b hb => ?_) (fun j hj => ?_) _
  --> a : ℕ;  ha : a < cube_rows m;  b : ℕ;  hb : b < cube_rows m;  k : ℕ
  --> hk : k < cube_terms m (cube_entry a b) d  ⊢ cube_degree m d (cube_entry a b) k < comb_degrees s
  · obtain ⟨q, hq, degree, short⟩ := exists_degrees ready suits hd ha hb
    --> q : ℕ;  hq : q < comb_step s
    --> degree : ∀ (k : ℕ), cube_degree m d (cube_entry a b) k = comb_step s * k + q
    --> short : cube_terms m (cube_entry a b) d * comb_step s ≤ comb_degrees s
    nlinarith [degree k]
  --> a : ℕ;  ha : a < cube_rows m;  b : ℕ;  hb : b < cube_rows m
  --> ⊢ ∑ i ∈ …, |∑ i_1 ∈ …, cosines m θ (cube_entry a b) d i_1 * stored m (d + 1) table (cube_entry a b) (cube_terms m (cube_entry a b) d * i_1 + i)| * comb_alias s (cube_degree m d (cube_entry a b) i) ≤ aliasSize m d s table (cube_entry a b) / ↑fixed_one
  · obtain ⟨q, hq, degree, -⟩ := exists_degrees ready suits hd ha hb
    --> q : ℕ;  hq : q < comb_step s
    --> degree : ∀ (k : ℕ), cube_degree m d (cube_entry a b) k = comb_step s * k + q
    rw [← sum_subset (s₁ := Ico (comb_exact s / comb_step s) (cube_terms m (cube_entry a b) d))
      (by grind), sum_Ico_eq_sum_range, aliasSize, sum_div]
    · refine sum_le_sum fun k _ => (mul_le_mul_of_nonneg_right (abs_sum_cosines_le _)
        (abs_nonneg _ : 0 ≤ comb_alias ..)).trans_eq ?_
      --> k : ℕ;  x✝ : k ∈ range (cube_terms m (cube_entry a b) d - comb_exact s / comb_step s)  ⊢ (long)
      simp only [stored, abs_fixed_value, ← sum_div, Nat.cast_sum, comb_alias]
      ring
    --> ⊢ ∀ x ∈ …, x ∉ Ico (comb_exact s / comb_step s) (cube_terms m (cube_entry a b) d) → |∑ i ∈ …, cosines m θ (cube_entry a b) d i * stored m (d + 1) table (cube_entry a b) (cube_terms m (cube_entry a b) d * i + x)| * comb_alias s (cube_degree m d (cube_entry a b) x) = 0
    · intro k inside outside
      --> k : ℕ;  inside : k ∈ range (cube_terms m (cube_entry a b) d)
      --> outside : k ∉ Ico (comb_exact s / comb_step s) (cube_terms m (cube_entry a b) d)
      --> ⊢ |∑ i ∈ …, cosines m θ (cube_entry a b) d i * stored m (d + 1) table (cube_entry a b) (cube_terms m (cube_entry a b) d * i + k)| * comb_alias s (cube_degree m d (cube_entry a b) k) = 0
      have := (Nat.le_div_iff_mul_le hq.pos).1 (show k < comb_exact s / comb_step s by grind)
      --> this : k.succ * comb_step s ≤ comb_exact s
      rw [comb_alias_eq_zero (by nlinarith [degree k]), mul_zero]
  --> j : ℕ;  hj : j < comb_controls s
  --> ⊢ Exceeds (cube_rows m) (fun a b => ∑ i ∈ …, (∑ i_1 ∈ …, cosines m θ (cube_entry a b) d i_1 * stored m (d + 1) table (cube_entry a b) (cube_terms m (cube_entry a b) d * i_1 + i)) * comb_share s j (cube_degree m d (cube_entry a b) i)) fun a => (debt a / ↑fixed_one + (∑ b ∈ range (cube_rows m), aliasSize m d s table (cube_entry a b) / ↑fixed_one * cube_price m b) / cube_price m a) / comb_gain s
  · convert h j hj using 2
    --> ⊢ (debt x✝ / ↑fixed_one + (∑ b ∈ range (cube_rows m), aliasSize m d s table (cube_entry x✝ b) / ↑fixed_one * cube_price m b) / cube_price m x✝) / comb_gain s = (nextDebt m d s table debt x✝ - ↑(cube_noise m d x✝)) / ↑fixed_one
    simp only [nextDebt, cube_debt, div_mul_eq_mul_div, ← sum_div]
    --> ⊢ (debt x✝ / ↑fixed_one + (∑ i ∈ range (cube_rows m), aliasSize m d s table (cube_entry x✝ i) * cube_price m i) / ↑fixed_one / cube_price m x✝) / comb_gain s = ((debt x✝ + (∑ b ∈ range (cube_rows m), … * cube_price m b) / cube_price m x✝) / comb_gain s + ↑(cube_noise m d x✝) - ↑(cube_noise m d x✝)) / ↑fixed_one
    ring

end

/-! ## The text `controls` -/

/-- A sum from the term `k` on, of which some terms are written out. -/
def writtenSum (n : ℕ) (f : ℕ → ℕ) : (written k : ℕ) → ℕ
  | 0, k => ∑ i ∈ range (n - k), f (k + i)
  | written + 1, k => if n ≤ k then 0 else f k + writtenSum n f written (k + 1)

/-- A scalar product in that form. -/
def writtenDot (written n : ℕ) (a b : ℕ → ℕ) : ℕ :=
  fixed_dot n (writtenSum n (fun k => fixed_minus (a k) (b k)) written 0)

theorem writtenDot_eq (written : ℕ) : writtenDot written = fixedDot := by
  have eq (n f k) : writtenSum n f written k = ∑ i ∈ Ico k n, f i := by
    fun_induction writtenSum
    --> ⊢ ∑ i ∈ range (n - k✝), f (k✝ + i) = ∑ i ∈ Ico k✝ n, f i
    exacts [(sum_Ico_eq_sum_range ..).symm, by simp [*],
      by rwa [sum_eq_sum_Ico_succ_bot (by omega), add_right_inj]]
  ext
  --> x✝¹ x✝ : ℕ → ℕ  ⊢ writtenDot written x✝² x✝¹ x✝ = fixedDot x✝² x✝¹ x✝
  rw [writtenDot, eq, fixedDot, range_eq_Ico]

/-- The tables of all the planes, end to end. -/
def planeTables (m : ℕ) (table : ℕ → ℕ) (j : ℕ) : ℕ :=
  let e := cube_owner m 2 (j % cube_size m 2)
  let n := cube_longest m 2
  let weight i := comb_weight (cube_comb m) (i / n / 2) (2 * (i % n) + i / n % 2)
  fixedDot (cube_terms m e 2) (weight <| n * (2 * (j / cube_size m 2) + cube_parity m e) + ·)
    (table <| cube_first m 2 e (j % cube_size m 2) + ·)

/-- The table of the ray `y` in the plane `t`. -/
def rayTable (m : ℕ) (planes : ℕ → ℕ) (t y i : ℕ) : ℕ :=
  let e := cube_owner m 1 i
  writtenDot 24 (cube_terms m e 1) (comb_weight (cube_plane_comb m t) y)
    (planes <| cube_size m 2 * t + cube_first m 1 e i + ·)

/-- An entry at the control `x` of a ray, or with a `flip` at its mirror image. -/
def controlEntry (m s : ℕ) (ray : ℕ → ℕ) (x flip e : ℕ) : ℕ :=
  let half r := writtenDot 12 ((cube_terms m e 0 + 1 - r) / 2) (comb_weight s x <| 2 * · + r)
    fun k => ray (cube_start m 1 e + (2 * k + r))
  fixed_sum 2 (half 0 + fixed_signed flip (half 1))

namespace GramTest

variable (test : GramTest)

/-- The test of one control matrix. -/
def control (m : ℕ) (paid entry : ℕ → ℕ) : ℕ :=
  let boost a := 1 + guess_boost (entry (cube_entry a a) - fixed_one)
  test.run (cube_rows m) fun a b =>
    gram_entry (entry (cube_entry a b)) (if a = b then fixed_one + paid a else fixed_one)
      (boost a * boost b) (if a = b then cube_rows m else 0)

/-- The test of one ray, with the comb `s`. -/
def ray (m s : ℕ) (table : ℕ → ℕ) (debt : ℕ → ℝ) : ℕ :=
  let paid a := fixed_above (nextDebt m 0 s table debt a)
  if cube_suits m 0 s = 1 ∧ ∀ a < cube_rows m, nextDebt m 0 s table debt a ≤ paid a then
    ∏ x ∈ range (comb_half s), ∏ flip ∈ range (min 2 (comb_controls s - 2 * x)),
      test.control m paid (controlEntry m s table x flip)
  else 0

/-- The whole text, for the cube `m`. -/
def cube (m : ℕ) (coeff : ℕ → ℕ → ℕ → ℕ → ℕ) : ℕ :=
  letI planes := planeTables m (cubeTable m coeff)
  letI debt t := nextDebt m 1 (cube_plane_comb m t) (planes <| cube_size m 2 * t + ·)
    (nextDebt m 2 (cube_comb m) (cubeTable m coeff) fun _ => 0)
  letI n := comb_half (cube_comb m)
  if cube_ready m = 1 ∧ ∀ i < n * cube_rays m, letI t := i % n; letI y := i / n
    comb_controls (cube_plane_comb m t) ≤ y ∨
      test.ray m (cube_ray_comb m t y) (rayTable m planes t y) (debt t) = 1 then 1 else 0

variable {test}

theorem pays_of_control {paid entry : ℕ → ℕ} (h : test.control m paid entry = 1) :
    Pays m 0 θ (fun e _ => fixed_value (entry e)) (paid ·) := by
  refine psd_of_scaled (test.psd_of_run (by simp) (by grind [cube_entry_comm]) h)
    (fun _ => 1 / 2 ^ 28) fun a _ b _ => ?_
  --> a : ℕ;  x✝¹ : a < cube_rows m;  b : ℕ;  x✝ : b < cube_rows m
  --> ⊢ ((fun a b => ∑ i ∈ range (cube_span m 0 (cube_entry a b)), cosines m θ (cube_entry a b) 0 i * (fun e x => fixed_value (entry e)) (cube_entry a b) i) a b - if a = b then (fun x => (fun x => ↑(paid x)) x / ↑fixed_one) a else 0) = 1 / 2 ^ 28 * (1 / 2 ^ 28) * (↑(entry (cube_entry a b)) - ↑(if a = b then fixed_one + paid a else fixed_one))
  split <;> simp [cube_span, cosines, fixed_value, cast_fixed_one] <;> ring

/-- The step along `x`, from the controls of a ray to all its points. -/
theorem pays_of_ray (ready : cube_ready m = 1) (h : test.ray m s table debt = 1)
    (fits : ∀ i, table i ≤ 2 * fixed_one) : Pays m 1 θ (stored m 1 table) debt := by
  simp only [ray, ite_eq_iff, prod_eq_one_iff, mem_range, zero_ne_one, and_false, or_false] at h
  --> h : (cube_suits m 0 s = 1 ∧ ∀ a < cube_rows m, nextDebt m 0 s table debt a ≤ ↑(fixed_above (nextDebt m 0 s table debt a))) ∧ ∀ i < comb_half s, ∀ i_1 < min 2 (comb_controls s - 2 * i), test.control m (fun a => fixed_above (nextDebt m 0 s table debt a)) (controlEntry m s table i i_1) = 1
  obtain ⟨⟨suits, paid⟩, pass⟩ := h
  --> pass : ∀ i < comb_half s, ∀ i_1 < min 2 (comb_controls s - 2 * i), test.control m (fun a => fixed_above (nextDebt m 0 s table debt a)) (controlEntry m s table i i_1) = 1
  --> suits : cube_suits m 0 s = 1
  --> paid : ∀ a < cube_rows m, nextDebt m 0 s table debt a ≤ ↑(fixed_above (nextDebt m 0 s table debt a))
  refine pays_of_controls ready suits three_pos fun j hj => ?_
  -- The second half of the controls are mirror images of the first.
  --> j : ℕ;  hj : j < comb_controls s
  --> ⊢ Pays m 0 θ (summed m 0 (stored m (0 + 1) table) (comb_share s j)) fun a => nextDebt m 0 s table debt a - ↑(cube_noise m 0 a)
  obtain ⟨x, flip, inside, mirror⟩ : ∃ x flip, flip < min 2 (comb_controls s - 2 * x) ∧
      ∀ k, comb_share s j k = (if flip = 0 then 1 else (-1) ^ k) * comb_share s x k := by
    obtain low | high := lt_or_ge (2 * j) (comb_controls s)
    --> low : 2 * j < comb_controls s
    exacts [⟨j, 0, by omega, by simp⟩, ⟨_, 1, by omega, comb_share_mirror hj⟩]
  refine (pays_of_control (pass x (by rw [comb_half]; omega) flip inside)).of_near paid
    fun a ha b hb i hi => ?_
  --> a : ℕ;  ha : a < cube_rows m;  b : ℕ;  hb : b < cube_rows m;  i : ℕ
  --> hi : i < cube_span m 0 (cube_entry a b)
  --> ⊢ Near (controlEntry m s table x flip (cube_entry a b)) (summed m 0 (stored m (0 + 1) table) (comb_share s j) (cube_entry a b) i) 1 ↑(3 * cube_terms m (cube_entry a b) 0)
  obtain rfl : i = 0 := Nat.lt_one_iff.1 hi
  --> ⊢ Near … (summed m 0 (stored m (0 + 1) table) (comb_share s j) (cube_entry a b) 0) 1 …
  simp only [controlEntry, writtenDot_eq, summed, mirror, mul_zero, zero_add]
  exact (comb_weights ready suits three_pos ha hb (j := x) (by omega)).elim
    (near_halves (ε := 0) (b := (table <| cube_start m 1 (cube_entry a b) + ·)))
    fun k _ => mod_cast near_self (fits _)

/-- The steps along `y` and `t`. The cube itself owes nothing. -/
theorem pays_of_cube (h : test.cube m coeff = 1) (fits : ∀ e x y t, coeff e x y t ≤ 2 * fixed_one) :
    Pays m 3 θ (stored m 3 (cubeTable m coeff)) fun _ => 0 := by
  obtain ⟨ready, rays⟩ := of_flag h
  --> ready : cube_ready m = 1
  obtain ⟨parity, short, -, along, planes⟩ := of_flag ready
  --> parity : ∀ a < cube_rows m, ∀ b < cube_rows m, cube_parity m (cube_entry a b) = (cube_odd m a + cube_odd m b) % 2
  --> short : ∀ e < cube_entries m, ∀ d < 3, cube_terms m e d ≤ cube_longest m d
  --> along : cube_suits m 2 (cube_comb m) = 1
  --> planes : ∀ t < comb_half (cube_comb m), cube_suits m 1 (cube_plane_comb m t) = 1 ∧ comb_controls (cube_plane_comb m t) ≤ cube_rays m
  refine pays_of_controls ready along (by simp) fun t ht => ?_
  --> t : ℕ;  ht : t < comb_controls (cube_comb m)
  --> ⊢ Pays m 2 θ (summed m 2 (stored m (2 + 1) (cubeTable m coeff)) (comb_share (cube_comb m) t)) fun a => nextDebt m 2 (cube_comb m) (cubeTable m coeff) (fun x => 0) a - ↑(cube_noise m 2 a)
  wlog half : t < comb_half (cube_comb m) generalizing t
  --> this : ∀ t < comb_controls (cube_comb m), t < comb_half (cube_comb m) → Pays m 2 θ (summed m 2 (stored m (2 + 1) (cubeTable m coeff)) (comb_share (cube_comb m) t)) fun a => nextDebt m 2 (cube_comb m) (cubeTable m coeff) (fun x => 0) a - ↑(cube_noise m 2 a)
  --> half : ¬t < comb_half (cube_comb m)
  · exact .mirror ready ht (this _ (by omega) (by rw [comb_half] at half ⊢; /-> half : ¬t < (comb_controls (cube_comb m) + 1) / 2  ⊢ comb_controls (cube_comb m) - 1 - t < (comb_controls (cube_comb m) + 1) / 2 -/ omega))
  --> half : t < comb_half (cube_comb m)
  obtain ⟨down, few⟩ := planes t half
  --> down : cube_suits m 1 (cube_plane_comb m t) = 1
  --> few : comb_controls (cube_plane_comb m t) ≤ cube_rays m
  refine (pays_of_controls (table := (planeTables m (cubeTable m coeff) <| cube_size m 2 * t + ·))
    ready down (by simp) fun y hy => ?plane).of_near (fun _ _ => le_rfl) fun a ha b hb i hi => ?_
  --> y : ℕ;  hy : y < comb_controls (cube_plane_comb m t)
  --> ⊢ Pays m 1 θ (summed m 1 (stored m (1 + 1) fun x => planeTables m (cubeTable m coeff) (cube_size m 2 * t + x)) (comb_share (cube_plane_comb m t) y)) fun a => nextDebt m 1 (cube_plane_comb m t) (fun x => planeTables m (cubeTable m coeff) (cube_size m 2 * t + x)) (nextDebt m 2 (cube_comb m) (cubeTable m coeff) fun x => 0) a - ↑(cube_noise m 1 a)
  case plane =>
    specialize rays (comb_half (cube_comb m) * y + t) (by nlinarith)
    simp only [digit_eq half, hy.not_ge, false_or] at rays
    --> rays : test.ray m (cube_ray_comb m t y) (rayTable m (planeTables m (cubeTable m coeff)) t y) (nextDebt m 1 (cube_plane_comb m t) (fun x => planeTables m (cubeTable m coeff) (cube_size m 2 * t + x)) (nextDebt m 2 (cube_comb m) (cubeTable m coeff) fun x => 0)) = 1
    refine (pays_of_ray ready rays fun _ => Nat.sub_le ..).of_near (fun _ _ => le_rfl)
      fun a ha b hb i hi => ?_
    --> a : ℕ;  ha : a < cube_rows m;  b : ℕ;  hb : b < cube_rows m;  i : ℕ
    --> hi : i < cube_span m 1 (cube_entry a b)
    --> ⊢ Near (rayTable m (planeTables m (cubeTable m coeff)) t y (cube_start m 1 (cube_entry a b) + i)) (summed m 1 … … (cube_entry a b) i) 1 ↑(3 * cube_terms m (cube_entry a b) 1)
    simp only [rayTable, writtenDot_eq, cube_owner_eq (cube_entry_lt ha hb) hi, cube_first,
      add_tsub_cancel_left, add_assoc]
    --> ⊢ Near (fixedDot (cube_terms m (cube_entry a b) 1) (comb_weight (cube_plane_comb m t) y) fun x => planeTables m (cubeTable m coeff) (cube_size m 2 * t + (cube_start m (1 + 1) (cube_entry a b) + (cube_terms m (cube_entry a b) 1 * i + x)))) … 1 …
    exact (comb_weights ready down (by simp) ha hb hy).elim (near_dot (ε := 0))
      fun k _ => mod_cast near_self (Nat.sub_le ..)
  --> a : ℕ;  ha : a < cube_rows m;  b : ℕ;  hb : b < cube_rows m;  i : ℕ
  --> hi : i < cube_span m (1 + 1) (cube_entry a b)
  --> ⊢ Near ((fun x => planeTables m (cubeTable m coeff) (cube_size m 2 * t + x)) (cube_start m (1 + 1) (cube_entry a b) + i)) (summed m 2 … (comb_share (cube_comb m) t) (cube_entry a b) i) 1 ↑(3 * cube_terms m (cube_entry a b) (1 + 1))
  have he := cube_entry_lt ha hb
  --> he : cube_entry a b < cube_entries m
  obtain ⟨weights, room⟩ := comb_weights ready along (by simp) ha hb ht
  --> weights : ∀ k < cube_terms m (cube_entry a b) 2, comb_weight (cube_comb m) t (cube_degree m 2 (cube_entry a b) k) = fixed_round (comb_share (cube_comb m) t (cube_degree m 2 (cube_entry a b) k))
  --> room : ∑ k ∈ range (cube_terms m (cube_entry a b) 2), |comb_share (cube_comb m) t (cube_degree m 2 (cube_entry a b) k)| ≤ 1
  simp only [planeTables, cube_size, digit_eq ((place_lt_iff hi _).2 he), cube_owner_eq he hi,
    cube_first, add_tsub_cancel_left, add_assoc]
  refine near_dot (ε := 0) (fun k hk => ?_) room fun k _ => mod_cast near_self (fits ..)
  --> k : ℕ;  hk : k < cube_terms m (cube_entry a b) 2
  --> ⊢ comb_weight (cube_comb m) ((cube_longest m 2 * (2 * t + cube_parity m (cube_entry a b)) + k) / cube_longest m 2 / 2) (2 * ((cube_longest m 2 * (2 * t + cube_parity m (cube_entry a b)) + k) % cube_longest m 2) + (cube_longest m 2 * (2 * t + cube_parity m (cube_entry a b)) + k) / cube_longest m 2 % 2) = fixed_round (comb_share (cube_comb m) t (cube_degree m 2 (cube_entry a b) k))
  simpa only [digit_eq (hk.trans_le (short _ he 2 (by simp))),
    digit_eq ((parity a ha b hb).trans_lt (Nat.mod_lt _ two_pos))] using! weights k hk

/-- **If the text `controls` gives 1, then the matrix is positive on the whole cube.** -/
theorem psd_of_cube (h : test.cube m coeff = 1) (fits : ∀ e x y t, coeff e x y t ≤ 2 * fixed_one)
    (x y t : ℝ) :
    psd (cube_rows m) fun a b => cubeSum (cube_terms m (cube_entry a b))
      (cube_odd m a + cube_odd m b) (fixed_value <| coeff (cube_entry a b) · · ·) x y t := by
  have pays := pays_of_cube (θ := fun d => arccos [x, y, t][d]!) h fits
  --> pays : Pays m 3 (fun d => arccos [x, y, t][d]!) (stored m 3 (cubeTable m coeff)) fun x => 0
  simp only [pays_succ_iff] at pays
  --> pays : Pays m 0 (fun d => arccos [x, y, t][d]!) (summed m 0 (summed m 1 (summed m 2 (stored m 3 (cubeTable m coeff)) fun k => cos (↑k * arccos [x, y, t][2]!)) fun k => cos (↑k * arccos [x, y, t][1]!)) fun k => cos (↑k * arccos [x, y, t][0]!)) fun x => 0
  refine psd_of_scaled pays 1 fun a ha b hb => ?_
  --> a : ℕ;  ha : a < cube_rows m;  b : ℕ;  hb : b < cube_rows m  ⊢ (long)
  simp +contextual [cube_span, cosines, summed, stored, cubeSum, gridSum, cube_degree,
    cubeTable_eq (cube_entry_lt ha hb), (of_flag (of_flag h).1).1 a ha b hb]

end GramTest

end

/-! ## Finding that text in a definition

Its factorisation has over a thousand local definitions, and each uses those before it several
times. So we must never ask a kernel to compare two different spellings of it. The programs
below only build proofs, which Lean checks like any others. A reader can skip them. -/

theorem exists_gramTest {run : ℕ → (ℕ → ℕ → ℕ) → ℕ} (P : GramTest → Prop)
    (sound : ∀ n G, IsVerdict n G (run n G)) (h : ∀ test, run = test.run → P test) :
    ∃ test, P test := ⟨⟨run, sound⟩, h _ rfl⟩

open Lean Meta

/-- Follows the factorisation, which defines five things and then `N`, `O` and `K` at each step. We
prove each step for any `N`, `O` and `K`, so that the kernels can't look into the earlier ones. -/
def proveVerdict (run : Expr) : MetaM Expr :=
  lambdaLetTelescope run (preserveNondepLet := false) fun xs _ => do
    let given name := mkAppN (mkConst name) xs[:2]
    let state k := xs[8 * k + 2 : 8 * k + 5]
    let after name k := mkAppN (.app (given name) (mkNatLit k)) (state k)
    let mut proof := given ``IsFactoring.start
    for k in [: xs.size / 8] do
      let claim ← mkArrow (after ``IsFactoring k) (after ``IsFactoring (k + 1))
      let general ← (state k).foldrM
        (fun x e => return .lam `x (← inferType x) (e.abstract #[x]) .default) <|
        ← mkLetFVars xs[8 * k + 5 : 8 * k + 13]
          (mkExpectedPropHint (after ``IsFactoring.step k) claim)
      proof := .app (mkAppN general (state k)) proof
    proof ← mkLetFVars xs[2:] (mkApp2 (after ``IsFactoring.finish (xs.size / 8)) proof reflBoolTrue)
    mkLambdaFVars xs[:2] (mkExpectedPropHint proof (.app (given ``IsVerdict) (mkAppN run xs[:2])))

/-- The factorisation inside `e`, as a function of the two definitions before it. -/
def findRun (e : Expr) : Option Expr := do
  let .letE n s _ (.letE G t _ run _) _ ← e.find? (· matches .letE _ _ _ (.letE `gram_matrix ..) _)
    | none
  return .lam n s (.lam G t run .default) .default

/-- Gives `control_entry` its name. The kernels would otherwise compare its written-out terms with
ours, and inside each of them all those of `control_ray`. -/
def nameEntry (e : Expr) : MetaM Expr := Meta.transform e fun e => do
  let .letE `control_entry type _ body nondep := e | return .continue
  let args ←
    #[`cube, `control_across, `control_ray, `control_x, `control_flip].mapM getFVarFromUserName
  return .done (.letE `entry type (mkAppN (mkConst ``controlEntry) args) body nondep)

/-- Rewrites `e` by congruence, given `eq : run = test.run`, and returns the result and a proof. We
give all the implicit arguments, since unification would substitute the local definitions. -/
partial def nameCube (test eq e : Expr) : MetaM (Expr × Expr) := do
  if (findRun e).isNone then return (e, ← mkEqRefl e)
  let (new, proof) ← match e with
    | .lam name type body _ => withLocalDeclD name type fun x => do
      let (new, proof) ← nameCube test eq (body.instantiate1 x)
      let bind (e : Expr) := Expr.lam name type (e.abstract #[x]) .default
      pure (bind new,
        mkApp5 (.const ``funext [1, 1]) type (bind (← inferType new)) e (bind new) (bind proof))
    | .letE `gram_rows _ n (.letE _ _ G ..) _ => do
      let args := #[n, G.instantiate1 n]
      pure (mkAppN (.app (mkConst ``GramTest.run) test) args, ← args.foldlM mkCongrFun eq)
    | .letE name type x body nondep => do
      let f := Expr.lam name type body .default
      let ((g, outer), y, inner) := (← nameCube test eq f, ← nameCube test eq x)
      pure (.letE name type y g.bindingBody! nondep,
        mkApp8 (.const ``_root_.congr [1, 1]) type Nat.mkType f g x y outer inner)
    | _ => throwError "The text `controls` must end an inner function."
  let restate proof new := return mkExpectedPropHint proof (← mkEq e new)
  if !(e matches .letE `control_hint ..) then return (new, ← restate proof new)
  let cube ← mkAppM ``GramTest.cube (#[test] ++ (← #[`cube, `coeff].mapM getFVarFromUserName))
  return (cube, ← [← nameEntry new, cube].foldlM restate proof)

/-- Proves `∃ test : GramTest, f = …`. That is the definition of `f` in the numerics, with
`test.cube cube coeff` in place of the text `controls`. -/
elab "with_cube_test% " f:ident : term => do
  let f ← getConstInfoDefn (← Elab.realizeGlobalConstNoOverloadWithInfo f)
  let some run := findRun f.value | throwError "It doesn't include the text `controls`."
  withLocalDeclD `test (mkConst ``GramTest) fun test => do
    withLocalDeclD `eq (← mkEq run (.app (mkConst ``GramTest.run) test)) fun eq => do
      let (new, proof) ← nameCube test eq f.value
      let claim ← mkLambdaFVars #[test] (← mkEq (mkConst f.name) new)
      return mkApp4 (mkConst ``exists_gramTest) run claim (← proveVerdict run)
        (← mkLambdaFVars #[test, eq] proof)

end Jellium.Triangle

end Triangle.CubeFacts

section Triangle.ShearFacts

/-! # Shears

A control matrix falls short of the matrix itself by a multiple of its curvature. That hurts along
the null vectors, where most of the curvature comes from their turning. A *shear* replaces row 0 by
a combination of all the rows, whose weights are polynomials that follow the main null vector. This
is a congruence, so it keeps positivity. Its rounding acts like a small change of the old matrix. -/

open Finset Numerics Real

namespace Jellium.Triangle

open Calculus

attribute [local congr] sum_below_congr

noncomputable section

variable {ι : Type*} {a b k m n q : ℕ} {x y t ε : ℝ} {D J N : ℕ → ℕ}

/-- Undoes a shear by `s`, in which the new column `C` and the new corner `c` have errors. -/
theorem exists_psd_of_sheared {A G : ℕ → ℕ → ℝ} {s C : ℕ → ℝ} {c δ S : ℝ} (h : psd n G)
    (eq : ∀ a < n, ∀ b < n,
      G a b = if 0 < a ∧ 0 < b then A a b else if 0 < a + b then C (a + b) else c)
    (symm : ∀ a b, A a b = A b a) (one : s 0 = 1) (size : ∑ b ∈ range n, |s b| ≤ S)
    (column : ∀ a < n, |C a - ∑ b ∈ range n, s b * A a b| ≤ ε)
    (corner : |c - ∑ b ∈ range n, s b * C b| ≤ δ) : ∃ B, psd n B ∧ ∀ a < n, ∀ b < n,
      |A a b - B a b| ≤ if 0 < a ∧ 0 < b then 0 else if 0 < a + b then ε else δ + ε * (2 + S) := by
  let E a := C a - ∑ b ∈ range n, s b * A a b
  refine ⟨fun a b => A a b + if 0 < a ∧ 0 < b then 0 else if 0 < a + b then E (a + b) else
    c - ∑ b ∈ range n, s b * C b + (2 * E 0 - ∑ b ∈ range n, s b * E b), fun v => ?_,
    fun a ha b hb => ?_⟩
  --> v : ℕ → ℝ
  · refine (h fun a => if a = 0 then v 0 else v a - v 0 * s a).trans_eq ?_
    --> ⊢ (∑ i ∈ range n, ∑ j ∈ range n, (if i = 0 then v 0 else v i - v 0 * s i) * G i j * if j = 0 then v 0 else v j - v 0 * s j) = …
    simp +contextual only [eq]
    --> ⊢ (∑ i ∈ range n, ∑ i_1 ∈ range n, (… * if 0 < i ∧ 0 < i_1 then A i i_1 else if 0 < i + i_1 then C (i + i_1) else c) * if i_1 = 0 then v 0 else v i_1 - v 0 * s i_1) = ∑ i ∈ range n, ∑ i_1 ∈ range n, v i * (A i i_1 + if 0 < i ∧ 0 < i_1 then 0 else if 0 < i + i_1 then E (i + i_1) else …) * v i_1
    obtain _ | n := n
    --> h : psd 0 G
    --> eq : ∀ a < 0, ∀ b < 0, G a b = if 0 < a ∧ 0 < b then A a b else if 0 < a + b then C (a + b) else c
    --> size : ∑ b ∈ range 0, |s b| ≤ S;  column : ∀ a < 0, |C a - ∑ b ∈ range 0, s b * A a b| ≤ ε
    --> corner : |c - ∑ b ∈ range 0, s b * C b| ≤ δ
    --> ⊢ (∑ i ∈ range 0, ∑ i_1 ∈ range 0, …) = ∑ i ∈ range 0, ∑ i_1 ∈ range 0, v i * (A i i_1 + if 0 < i ∧ 0 < i_1 then 0 else if 0 < i + i_1 then E (i + i_1) else c - ∑ b ∈ range 0, s b * C b + (2 * E 0 - ∑ b ∈ range 0, s b * E b)) * v i_1
    · rfl
    --> h : psd (n + 1) G
    --> eq : ∀ a < n + 1, ∀ b < n + 1, G a b = if 0 < a ∧ 0 < b then A a b else if 0 < a + b then C (a + b) else c
    --> size : ∑ b ∈ range (n + 1), |s b| ≤ S
    --> column : ∀ a < n + 1, |C a - ∑ b ∈ range (n + 1), s b * A a b| ≤ ε
    --> corner : |c - ∑ b ∈ range (n + 1), s b * C b| ≤ δ
    --> ⊢ (∑ i ∈ range (n + 1), ∑ i_1 ∈ range (n + 1), …) = ∑ i ∈ range (n + 1), ∑ i_1 ∈ range (n + 1), v i * (A i i_1 + if 0 < i ∧ 0 < i_1 then 0 else if 0 < i + i_1 then E (i + i_1) else c - ∑ b ∈ range (n + 1), s b * C b + (2 * E 0 - ∑ b ∈ range (n + 1), s b * E b)) * v i_1
    have swap : ∑ a ∈ range n, s (a + 1) * ∑ b ∈ range n, v (b + 1) * A (a + 1) (b + 1) =
        ∑ a ∈ range n, v (a + 1) * ∑ b ∈ range n, s (b + 1) * A (a + 1) (b + 1) := by
      simp only [mul_sum]
      --> ⊢ ∑ i ∈ range n, ∑ i_1 ∈ range n, s (i + 1) * (v (i_1 + 1) * A (i + 1) (i_1 + 1)) = ∑ i ∈ range n, ∑ i_1 ∈ range n, v (i + 1) * (s (i_1 + 1) * A (i + 1) (i_1 + 1))
      exact sum_comm.trans (by congr! 2; rw [symm]; /-> a✝¹ : i✝¹ < n;  a✝ : i✝ < n  ⊢ s (i✝ + 1) * (v (i✝¹ + 1) * A (i✝¹ + 1) (i✝ + 1)) = v (i✝¹ + 1) * (s (i✝ + 1) * A (i✝¹ + 1) (i✝ + 1)) -/ ring)
    simp only [mul_assoc, ← mul_sum, mul_comm (ite (_ ∧ _) ..), mul_comm (A .. + _)]
    --> ⊢ (∑ i ∈ range (n + 1), … * ∑ i_1 ∈ range (n + 1), (if i_1 = 0 then v 0 else v i_1 - v 0 * s i_1) * …) = ∑ i ∈ range (n + 1), v i * ∑ i_1 ∈ range (n + 1), v i_1 * …
    simp [sum_range_succ', E, one, symm 0 (_ + 1), mul_sub, sub_mul, mul_add, sum_add_distrib,
      mul_assoc, fun a => mul_left_comm (s a) (v 0), fun a => mul_left_comm (v (a + 1)) (v 0),
      ← mul_sum, swap]
    ring
  --> a : ℕ;  ha : a < n;  b : ℕ;  hb : b < n
  --> ⊢ |A a b - (fun a b => A a b + if 0 < a ∧ 0 < b then 0 else if 0 < a + b then E (a + b) else c - ∑ b ∈ range n, s b * C b + (2 * E 0 - ∑ b ∈ range n, s b * E b)) a b| ≤ …
  rw [sub_add_cancel_left, abs_neg]
  --> ⊢ |if 0 < a ∧ 0 < b then 0 else if 0 < a + b then E (a + b) else c - ∑ b ∈ range n, s b * C b + (2 * E 0 - ∑ b ∈ range n, s b * E b)| ≤ if 0 < a ∧ 0 < b then 0 else if 0 < a + b then ε else δ + ε * (2 + S)
  split_ifs
  --> h✝ : 0 < a ∧ 0 < b  ⊢ |0| ≤ 0
  · simp
  --> h✝¹ : ¬(0 < a ∧ 0 < b);  h✝ : 0 < a + b  ⊢ |E (a + b)| ≤ ε
  · exact column _ (by omega)
  --> h✝¹ : ¬(0 < a ∧ 0 < b);  h✝ : ¬0 < a + b
  --> ⊢ |c - ∑ b ∈ range n, s b * C b + (2 * E 0 - ∑ b ∈ range n, s b * E b)| ≤ δ + ε * (2 + S)
  have first : |E 0| ≤ ε := column 0 ha.pos
  have := (abs_nonneg _).trans first
  --> this : 0 ≤ ε
  grw [abs_add_le, corner, abs_sub, abs_mul, first, abs_sum_le_sum_abs, ← size, mul_add, mul_sum]
  --> ⊢ δ + (|2| * ε + ∑ i ∈ range n, |s i * E i|) ≤ δ + (ε * 2 + ∑ i ∈ range n, ε * |s i|)
  gcongr δ + (?_ + ∑ b ∈ _, ?_) with b hb
  --> ⊢ |2| * ε ≤ ε * 2
  exacts [by simp [mul_comm], by grw [abs_mul, column b (mem_range.1 hb), mul_comm]]

/-! ## Products of series -/

/-- A cosine times a series that has all degrees, or every other one. -/
theorem cos_mul_sum {f j : ℕ} (hf : f = 1 ∨ f = 2) (room : f * n + j ≤ f * m) (q : ℕ) (θ : ℝ)
    (c : ℕ → ℝ) : cos (j * θ) * ∑ i ∈ range n, cos ((f * i + (q + j) % f : ℕ) * θ) * c i =
      ∑ k ∈ range m, letI K := f * k + q % f; cos (K * θ) *
        ∑ v ∈ range 2, shear_share (f * n) j K v / 2 * c (shear_source j K v / f) := by
  let I i := f * i + (q + j) % f
  have each (K v) : shear_share (f * n) j K v / 2 * c (shear_source j K v / f) = ∑ i ∈ range n,
      (if shear_source j K v / f = i then shear_share (f * n) j K v else 0 : ℕ) / 2 * c i := by
    obtain rfl | rfl := hf <;> simp [ite_div] <;> grind [shear_share]
  have count (i k) (hi : i < n) : (letI K := f * k + q % f; ∑ v ∈ range 2,
      if shear_source j K v / f = i then shear_share (f * n) j K v else 0) =
        (if k = (I i + j) / f then 1 else 0) + if k = (I i).dist j / f then 1 else 0 := by
    obtain ⟨lt, source, high, low⟩ : letI K := f * k + q % f
        I i < f * n ∧ (∀ v, shear_source j K v / f = i ↔ shear_source j K v = I i) ∧
          (k = (I i + j) / f ↔ K = I i + j) ∧ (k = (I i).dist j / f ↔ K = (I i).dist j) := by
      simp only [shear_source, fixed_distance, Nat.dist, I]
      obtain rfl | rfl := hf <;> refine ⟨?_, fun _ => ?_, ?_, ?_⟩ <;> (try split) <;> omega
    simp +contextual only [source, high, low, shear_share, lt.not_ge]
    --> ⊢ (∑ i_1 ∈ range 2, if shear_source j (f * k + q % f) i_1 = I i then if False then 0 else if 0 < i_1 then 1 else (if j ≤ f * k + q % f then 1 else 0) + if 0 < f * k + q % f ∧ f * k + q % f ≤ j then 1 else 0 else 0) = (if f * k + q % f = I i + j then 1 else 0) + if f * k + q % f = (I i).dist j then 1 else 0
    generalize f * k + q % f = K, I i = L
    --> K L : ℕ
    --> ⊢ (∑ i ∈ range 2, if shear_source j K i = L then if False then 0 else if 0 < i then 1 else (if j ≤ K then 1 else 0) + if 0 < K ∧ K ≤ j then 1 else 0 else 0) = (if K = L + j then 1 else 0) + if K = L.dist j then 1 else 0
    clear * -
    simp only [sum_range_succ, sum_range_zero, shear_source, fixed_distance, Nat.dist]
    --> ⊢ ((0 + if (if True then K - j + (j - K) else K + j) = L then if False then 0 else if 0 < 0 then 1 else … else 0) + if (if 1 = 0 then K - j + (j - K) else K + j) = L then if False then 0 else if 0 < 1 then 1 else (if j ≤ K then 1 else 0) + if 0 < K ∧ K ≤ j then 1 else 0 else 0) = (if K = L + j then 1 else 0) + if K = L - j + (j - L) then 1 else 0
    grind (splits := 20)
  simp +contextual only [each, sum_comm (s := range 2) (t := range n), ← sum_mul, ← sum_div,
    ← Nat.cast_sum, count]
  --> ⊢ … = ∑ i ∈ range m, cos (↑(f * i + q % f) * θ) * ∑ i_1 ∈ range n, ↑((if i = (I i_1 + j) / f then 1 else 0) + if i = (I i_1).dist j / f then 1 else 0) / 2 * c i_1
  simp only [mul_sum]
  --> ⊢ ∑ i ∈ range n, cos (↑j * θ) * (cos (↑(f * i + (q + j) % f) * θ) * c i) = ∑ i ∈ range m, ∑ i_1 ∈ range n, cos (↑(f * i + q % f) * θ) * (… * c i_1)
  refine .trans (sum_below_congr rfl fun i hi => ?_) sum_comm
  --> i : ℕ;  hi : i < n
  --> ⊢ … = ∑ y ∈ range m, cos (↑(f * y + q % f) * θ) * (↑((if y = (I i + j) / f then 1 else 0) + if y = (I i).dist j / f then 1 else 0) / 2 * c i)
  have fits : (I i + j) / f < m ∧ (I i).dist j / f < m ∧ f * ((I i + j) / f) + q % f = I i + j ∧
      f * ((I i).dist j / f) + q % f = (I i).dist j := by
    simp only [I, Nat.dist]
    --> ⊢ (f * i + (q + j) % f + j) / f < m ∧ (f * i + (q + j) % f - j + (j - (f * i + (q + j) % f))) / f < m ∧ f * ((f * i + (q + j) % f + j) / f) + q % f = f * i + (q + j) % f + j ∧ f * ((f * i + (q + j) % f - j + (j - (f * i + (q + j) % f))) / f) + q % f = f * i + (q + j) % f - j + (j - (f * i + (q + j) % f))
    obtain rfl | rfl := hf <;> omega
  simp only [Nat.cast_add (ite ..), Nat.cast_ite, Nat.cast_zero, add_div, add_mul, mul_add, ite_div,
    zero_div, ite_mul, zero_mul, mul_ite, mul_zero, sum_add_distrib, sum_ite_eq', mem_range, fits]
  --> ⊢ … = (if True then cos (↑(I i + j) * θ) * (↑1 / 2 * c i) else 0) + if True then cos (↑((I i).dist j) * θ) * (↑1 / 2 * c i) else 0
  change _ * (cos (I i * θ) * _) = _
  --> ⊢ cos (↑j * θ) * (cos (↑(I i) * θ) * c i) = …
  obtain le | le := le_total (I i) j <;>
    simp [Nat.dist, le, sub_mul, add_mul, cos_add, cos_sub] <;> ring

/-- Chebyshev's polynomial with the degrees `J`. -/
def cubeWave (J : ℕ → ℕ) (x y t : ℝ) : ℝ :=
  cos (J 0 * arccos x) * cos (J 1 * arccos y) * cos (J 2 * arccos t)

theorem abs_cubeWave_le : |cubeWave J x y t| ≤ 1 := by
  grw [cubeWave, abs_mul, abs_mul, abs_cos_le_one, abs_cos_le_one, abs_cos_le_one, mul_one, mul_one]

/-- In its product with a series, the degrees `i j k` get so many eighths of the source `u v w`. -/
def waveShare (D J : ℕ → ℕ) (i j k u v w : ℕ) : ℕ :=
  shear_share (D 0) (J 0) i u * shear_share (D 1) (J 1) j v * shear_share (2 * D 2) (J 2) k w

/-- That old coefficient. -/
abbrev waveSource (C : ℕ → ℕ → ℕ → ι) (J : ℕ → ℕ) (i j k u v w : ℕ) : ι :=
  C (shear_source (J 0) i u) (shear_source (J 1) j v) (shear_source (J 2) k w / 2)

theorem cubeWave_mul (room : ∀ d < 3, cube_whole d (D d) + J d ≤ cube_whole d (N d))
    (C : ℕ → ℕ → ℕ → ℝ) : cubeWave J x y t * cubeSum D (q + J 2) C x y t =
      cubeSum N q (fun i j k => ∑ u ∈ range 2, ∑ v ∈ range 2, ∑ w ∈ range 2,
        waveShare D J i j (2 * k + q % 2) u v w / 8 *
          waveSource C J i j (2 * k + q % 2) u v w) x y t := by
  have plain (d) (hd : d < 2) := cos_mul_sum (n := D d) (m := N d) (j := J d) (.inl rfl)
    (by simpa [cube_whole, hd] using room d (by omega)) 0
  --> plain : ∀ d < 2, ∀ (θ : ℝ) (c : ℕ → ℝ), cos (↑(J d) * θ) * ∑ i ∈ range (D d), cos (↑(1 * i + (0 + J d) % 1) * θ) * c i = ∑ k ∈ range (N d), cos (↑(1 * k + 0 % 1) * θ) * ∑ v ∈ range 2, ↑(shear_share (1 * D d) (J d) (1 * k + 0 % 1) v) / 2 * c (shear_source (J d) (1 * k + 0 % 1) v / 1)
  simp only [one_mul, Nat.mod_one, add_zero, Nat.div_one] at plain
  --> plain : ∀ d < 2, ∀ (θ : ℝ) (c : ℕ → ℝ), cos (↑(J d) * θ) * ∑ i ∈ range (D d), cos (↑i * θ) * c i = ∑ i ∈ range (N d), cos (↑i * θ) * ∑ i_1 ∈ range 2, ↑(shear_share (D d) (J d) i i_1) / 2 * c (shear_source (J d) i i_1)
  have inside (r : ℝ) (n) (a c : ℕ → ℝ) : r * ∑ i ∈ range n, a i * c i = _ :=
    (mul_sum ..).trans (sum_congr rfl fun _ _ => mul_left_comm ..)
  --> inside : ∀ (r : ℝ) (n : ℕ) (a c : ℕ → ℝ), r * ∑ i ∈ range n, a i * c i = ∑ x ∈ range n, a x * (r * c x)
  simp only [cubeWave, cubeSum, gridSum, mul_assoc, inside (cos (J 2 * _)) (D 0),
    inside (cos (J 2 * _)) (D 1), inside (cos (J 1 * _)) (D 0)]
  simp only [plain 0 two_pos, plain 1 one_lt_two, cos_mul_sum (.inr rfl) (room 2 (by simp))]
  simp only [mul_sum, fun d => @sum_comm _ ℝ _ _ (range 2) (range (N d)), waveShare, Nat.cast_mul]
  congr! 6
  --> a✝⁵ : i✝⁵ < N 0;  a✝⁴ : i✝⁴ < N 1;  a✝³ : i✝³ < N 2;  a✝² : i✝² < 2;  a✝¹ : i✝¹ < 2;  a✝ : i✝ < 2
  --> ⊢ (long)
  ring

theorem abs_cubeSum_sub_sum_le {V : ℕ → ℕ → ℕ → ℝ} {U : ℕ → ℕ → ℕ → ℕ → ℝ} (w : ℕ → ℝ)
    (near : ∀ i < N 0, ∀ j < N 1, ∀ k < N 2, |V i j k - ∑ b ∈ range n, w b * U b i j k| ≤ ε) :
    |cubeSum N q V x y t - ∑ b ∈ range n, w b * cubeSum N q (U b) x y t| ≤
      (∏ d ∈ range 3, N d : ℕ) * ε := by
  rw [abs_sub_comm]
  --> ⊢ |∑ b ∈ range n, w b * cubeSum N q (U b) x y t - cubeSum N q V x y t| ≤ ↑(∏ d ∈ range 3, N d) * ε
  convert abs_cubeSum_sub_le (e := q) (x := x) (y := y) (t := t) (fun _ _ => le_rfl) near using 3
  --> ⊢ ∑ b ∈ range n, w b * cubeSum N q (U b) x y t = cubeSum N q (fun i j k => ∑ b ∈ range n, w b * U b i j k) x y t
  · simpa only [cubeSum, gridSum_eq, mul_sum, sum_mul, mul_assoc] using sum_comm
  --> ⊢ ↑(∏ d ∈ range 3, N d) * ε = ∑ i ∈ range (N 0), ∑ j ∈ range (N 1), ∑ k ∈ range (N 2), ((if i < N 0 ∧ j < N 1 ∧ k < N 2 then 0 else |V i j k|) + ε)
  · simp +contextual [prod_range_succ, mul_assoc]

/-! ## One side of the shear -/

/-- The error of a sum of products, if the result shows that it was not clipped. -/
theorem abs_total_sub_le {s : Finset ι} {w c : ι → ℕ} (zero : ι → Prop) [DecidablePred zero]
    (fits : fixed_distance a fixed_one < fixed_one)
    (eq : a = fixed_sum #s (∑ i ∈ s, if zero i then fixed_one else fixed_times (w i) (c i)))
    (words : ∀ i ∈ s, w i ≤ 2 * fixed_one ∧ c i ≤ 2 * fixed_one ∧
      (zero i → w i = fixed_one ∨ c i = fixed_one)) :
    |fixed_value a - ∑ i ∈ s, fixed_value (w i) * fixed_value (c i)| ≤ #s * (2 / fixed_one) := by
  let term i := if zero i then fixed_one else fixed_times (w i) (c i)
  have total : a + #s * fixed_one = ∑ i ∈ s, term i + fixed_one := by
    change a = fixed_sum _ (∑ i ∈ s, term i) at eq
    --> eq : a = fixed_sum (#s) (∑ i ∈ s, term i)
    simp only [fixed_sum, fixed_distance, fixed_one] at eq fits ⊢
    --> fits : a - 72057594037927936 + (72057594037927936 - a) < 72057594037927936
    --> eq : a = min (∑ i ∈ s, term i + 72057594037927936 - #s * 72057594037927936) 144115188075855872
    --> ⊢ a + #s * 72057594037927936 = ∑ i ∈ s, term i + 72057594037927936
    omega
  replace total : fixed_value a = ∑ i ∈ s, fixed_value (term i) := by
    have := congr(($total : ℝ))
    --> this : ↑(a + #s * fixed_one) = ↑(∑ i ∈ s, term i + fixed_one)
    simp [fixed_value_eq, cast_fixed_one, ← sum_div] at this ⊢
    --> this : ↑a + ↑(#s) * 2 ^ 56 = ∑ x ∈ s, ↑(term x) + 2 ^ 56
    --> ⊢ ↑a / 2 ^ 56 - 1 = (∑ i ∈ s, ↑(term i)) / 2 ^ 56 - ↑(#s)
    linarith
  grw [total, ← sum_sub_distrib, abs_sum_le_sum_abs, ← nsmul_eq_mul]
  --> ⊢ ∑ i ∈ s, |fixed_value (term i) - fixed_value (w i) * fixed_value (c i)| ≤ #s • (2 / ↑fixed_one)
  refine sum_le_card_nsmul _ _ _ fun i hi => ?_
  --> i : ι;  hi : i ∈ s  ⊢ |fixed_value (term i) - fixed_value (w i) * fixed_value (c i)| ≤ 2 / ↑fixed_one
  obtain ⟨hw, hc, skipped⟩ := words i hi
  --> hw : w i ≤ 2 * fixed_one;  hc : c i ≤ 2 * fixed_one
  --> skipped : zero i → w i = fixed_one ∨ c i = fixed_one
  by_cases h : zero i
  --> h : zero i
  · obtain eq | eq := skipped h <;> norm_num [term, h, eq, fixed_value, cast_fixed_one]
  --> h : ¬zero i
  · simpa [term, h] using ((near_self hw).times (near_self hc)).error

/-- The coefficients of a list of series, in fixed point. -/
abbrev Coeffs := ℕ → ℕ → ℕ → ℕ → ℕ

/-- A coefficient of the combination of the series `old` for the wave `n`, from so many `rows`. -/
def shearMix (m : ℕ) (old : Coeffs) (n rows x y t : ℕ) : ℕ :=
  fixed_sum rows <| ∑ i ∈ range rows,
    letI c := old (shear_row m n i) x y t
    if c = fixed_one then fixed_one else fixed_times (shear_weight m n i) c

/-- The last rows may be left out, if they don't have that term. -/
theorem shearMix_eq {old : Coeffs} {n few rows x y t : ℕ} (le : few ≤ rows)
    (zero : ∀ i ∈ Ico few rows, old (shear_row m n i) x y t = fixed_one) :
    shearMix m old n few x y t = shearMix m old n rows x y t := by
  rw [shearMix, shearMix, ← sum_range_add_sum_Ico _ le,
    sum_const_nat fun i hi => ite_eq_left (zero i hi)]
  --> ⊢ fixed_sum few (∑ i ∈ range few, if old (shear_row m n i) x y t = fixed_one then fixed_one else fixed_times (shear_weight m n i) (old (shear_row m n i) x y t)) = fixed_sum rows ((∑ k ∈ range few, if old (shear_row m n k) x y t = fixed_one then fixed_one else fixed_times (shear_weight m n k) (old (shear_row m n k) x y t)) + #(Ico few rows) * fixed_one)
  generalize ((range few).sum _ : ℕ) = total
  --> total : ℕ  ⊢ fixed_sum few total = fixed_sum rows (total + #(Ico few rows) * fixed_one)
  simp only [fixed_sum, fixed_one, Nat.card_Ico]
  --> ⊢ min (total + 72057594037927936 - few * 72057594037927936) 144115188075855872 = min (total + (rows - few) * 72057594037927936 + 72057594037927936 - rows * 72057594037927936) 144115188075855872
  omega

/-- The sum of those mixes times the waves, for the row `a` and the side `k`. -/
def shearNew (m k a : ℕ) (mix : Coeffs) (x y t : ℕ) : ℕ := fixed_sum (8 * shear_waves m) <|
  ∑ n ∈ range (shear_waves m), ∑ u ∈ range 2, ∑ v ∈ range 2, ∑ w ∈ range 2,
    letI z := 2 * t + (cube_odd m a + cube_odd m 0) % 2
    letI share := waveShare (shear_box m k) (shear_degree m n) x y z u v w
    if share = 0 then fixed_one else fixed_times (fixed_one / 8 * (8 + share))
      (waveSource (mix n) (shear_degree m n) x y z u v w)

/-- No word of this series is at an end of the range. -/
abbrev Unclipped (D : ℕ → ℕ) (C : ℕ → ℕ → ℕ → ℕ) : Prop :=
  ∀ x < D 0, ∀ y < D 1, ∀ t < D 2, fixed_distance (C x y t) fixed_one < fixed_one

/-- The checker asks that of both sums. -/
def shearFits (m k a : ℕ) (mix : Coeffs) : ℕ :=
  if (∀ n < shear_waves m, Unclipped (shear_box m k) (mix n)) ∧
    Unclipped (shear_box m (k + 1)) (shearNew m k a mix) then 1 else 0

/-- The weight of the row `b` in the new row 0. -/
def shear (m : ℕ) (x y t : ℝ) (b : ℕ) : ℝ :=
  ∑ n ∈ range (shear_waves m), ∑ i ∈ range (shear_length m n), if shear_row m n i = b then
    cubeWave (shear_degree m n) x y t * fixed_value (shear_weight m n i) else 0

theorem sum_abs_shear_le : ∑ b ∈ range k, |shear m x y t b| ≤ ∑ n ∈ range (shear_waves m),
    ∑ i ∈ range (shear_length m n), |fixed_value (shear_weight m n i)| := by
  unfold shear
  --> ⊢ ∑ b ∈ range k, |∑ n ∈ range (shear_waves m), ∑ i ∈ range (shear_length m n), if shear_row m n i = b then cubeWave (shear_degree m n) x y t * fixed_value (shear_weight m n i) else 0| ≤ …
  iterate 2 grw [sum_le_sum fun _ _ => abs_sum_le_sum_abs .., sum_comm]; gcongr
  --> a✝¹ : y✝ ∈ range (shear_waves m);  y : ℕ;  a✝ : y ∈ range (shear_length m y✝)
  --> ⊢ ∑ x_1 ∈ range k, |if shear_row m y✝ y = x_1 then cubeWave (shear_degree m y✝) x y✝¹ t * fixed_value (shear_weight m y✝ y) else 0| ≤ |fixed_value (shear_weight m y✝ y)|
  simp only [apply_ite abs, abs_zero, sum_ite_eq, abs_mul]
  --> ⊢ (if shear_row m y✝ y ∈ range k then |…| * |fixed_value (shear_weight m y✝ y)| else 0) ≤ |fixed_value (shear_weight m y✝ y)|
  split
  --> h✝ : shear_row m y✝ y ∈ range k  ⊢ … ≤ |fixed_value (shear_weight m y✝ y)|
  exacts [by grw [abs_cubeWave_le, one_mul], abs_nonneg _]

section

variable (waves : ∀ n < shear_waves m, shear_wave_fits m n = 1)
include waves

theorem shear_zero (pos : 0 < shear_waves m) : shear m x y t 0 = 1 := by
  obtain ⟨-, -, long, weight, flat⟩ := of_flag (waves 0 pos)
  --> long : 0 < shear_length m 0;  weight : shear_weight m 0 0 = 2 * fixed_one
  --> flat : ∀ d < 3, shear_degree m 0 d = 0
  have first (n) (hn : n < shear_waves m) (i) (hi : i < shear_length m n) :
      shear_row m n i = 0 ↔ n = 0 ∧ i = 0 := by
    have := (of_flag ((of_flag (waves n hn)).1 i hi)).2.1
    --> this : min (shear_row m n i) 1 = min (n + i) 1
    omega
  simp +contextual only [shear, first]
  --> ⊢ (∑ i ∈ range (shear_waves m), ∑ i_1 ∈ range (shear_length m i), if i = 0 ∧ i_1 = 0 then cubeWave (shear_degree m 0) x y t * fixed_value (shear_weight m 0 0) else 0) = 1
  norm_num [ite_and, pos, long, weight, cubeWave, flat, fixed_value, cast_fixed_one]

/-- The new series is the sum of the old ones times the shear, but for rounding. -/
theorem abs_shearNew_sub_le {old mix : Coeffs} (hk : k < 2) (fits : shearFits m k a mix = 1)
    (mixed : ∀ n < shear_waves m, mix n = shearMix m old n (shear_length m n))
    (le : ∀ b x y t, old b x y t ≤ 2 * fixed_one) :
    |cubeSum (shear_box m (k + 1)) (cube_odd m a + cube_odd m 0)
        (fixed_value <| shearNew m k a mix · · ·) x y t -
      ∑ b ∈ range (cube_rows m), shear m x y t b * cubeSum (shear_box m k)
        (cube_odd m a + cube_odd m b) (fixed_value <| old b · · ·) x y t| ≤ shear_noise m k := by
  obtain ⟨mixes, new⟩ := of_flag fits
  --> mixes : ∀ n < shear_waves m, Unclipped (shear_box m k) (mix n)
  --> new : Unclipped (shear_box m (k + 1)) (shearNew m k a mix)
  choose rows room _ using fun n hn => of_flag (waves n hn)
  --> rows : ∀ n < shear_waves m, ∀ i < shear_length m n, (fun i => have b := shear_row m n i; if b < cube_rows m ∧ min b 1 = min (n + i) 1 ∧ shear_weight m n i ≤ 2 * fixed_one ∧ (cube_odd m 0 + cube_odd m b + shear_degree m n 2) % 2 = 0 then 1 else 0) i = 1
  --> room : ∀ n < shear_waves m, ∀ k < 2, ∀ d < 3, cube_whole d (shear_box m k d) + shear_degree m n d ≤ cube_whole d (shear_box m (k + 1) d)
  --> a✝ : ∀ n < shear_waves m, 0 < shear_length m 0 ∧ shear_weight m 0 0 = 2 * fixed_one ∧ ∀ d < 3, shear_degree m 0 d = 0
  choose lt _ weights parity using fun n hn i hi => of_flag (rows n hn i hi)
  --> lt : ∀ n < shear_waves m, ∀ i < shear_length m n, shear_row m n i < cube_rows m
  --> h✝ : ∀ n < shear_waves m, ∀ i < shear_length m n, min (shear_row m n i) 1 = min (n + i) 1
  --> weights : ∀ n < shear_waves m, ∀ i < shear_length m n, shear_weight m n i ≤ 2 * fixed_one
  --> parity : ∀ n < shear_waves m, ∀ i < shear_length m n, (cube_odd m 0 + cube_odd m (shear_row m n i) + shear_degree m n 2) % 2 = 0
  let q := cube_odd m a + cube_odd m 0
  -- We compare both with the exact products of the waves and the rounded mixes.
  refine (abs_sub_le _ (∑ n ∈ range (shear_waves m), 1 * (cubeWave (shear_degree m n) x y t *
    cubeSum (shear_box m k) (q + shear_degree m n 2) (fixed_value <| mix n · · ·) x y t))
    _).trans <| (add_le_add (b := (∏ d ∈ range 3, shear_box m (k + 1) d : ℕ) *
      (shear_waves m * 8 * (2 / fixed_one : ℝ))) (d := ∑ n ∈ range (shear_waves m),
        (∏ d ∈ range 3, shear_box m k d : ℕ) * (shear_length m n * (2 / fixed_one : ℝ)))
      ?_ ?_).trans_eq (by simp [shear_noise, sum_add_distrib, ← mul_sum, ← sum_mul]; /-> ⊢ (∏ i ∈ range 3, ↑(shear_box m (k + 1) i)) * (↑(shear_waves m) * 8 * (2 / ↑fixed_one)) + (∏ i ∈ range 3, ↑(shear_box m k i)) * ((∑ i ∈ range (shear_waves m), ↑(shear_length m i)) * (2 / ↑fixed_one)) = 2 * ((∑ x ∈ range (shear_waves m), ↑(shear_length m x)) * ∏ i ∈ range 3, ↑(shear_box m k i) + ↑(shear_waves m) * (8 * ∏ i ∈ range 3, ↑(shear_box m (k + 1) i))) / ↑fixed_one -/ ring)
  --> ⊢ |… - ∑ n ∈ range (shear_waves m), 1 * (cubeWave (shear_degree m n) x y t * cubeSum (shear_box m k) (q + shear_degree m n 2) (fun x1 x2 x3 => fixed_value (mix n x1 x2 x3)) x y t)| ≤ ↑(∏ d ∈ range 3, shear_box m (k + 1) d) * (↑(shear_waves m) * 8 * (2 / ↑fixed_one))
  · simp +contextual only [fun n hn => @cubeWave_mul q x y t _ _ _ (room n hn k hk)]
    --> ⊢ |… - ∑ i ∈ range (shear_waves m), 1 * cubeSum (shear_box m (k + 1)) q (fun i_1 j k_1 => ∑ u ∈ range 2, ∑ v ∈ range 2, ∑ w ∈ range 2, ↑(waveShare (shear_box m k) (shear_degree m i) i_1 j (2 * k_1 + q % 2) u v w) / 8 * waveSource (fun x1 x2 x3 => fixed_value (mix i x1 x2 x3)) (shear_degree m i) i_1 j (2 * k_1 + q % 2) u v w) x y t| ≤ …
    refine abs_cubeSum_sub_sum_le _ fun i hi j hj l hl => ?_
    --> i : ℕ;  hi : i < shear_box m (k + 1) 0;  j : ℕ;  hj : j < shear_box m (k + 1) 1;  l : ℕ
    --> hl : l < shear_box m (k + 1) 2
    --> ⊢ |fixed_value (shearNew m k a mix i j l) - ∑ b ∈ range (shear_waves m), 1 * ∑ u ∈ range 2, ∑ v ∈ range 2, ∑ w ∈ range 2, ↑(waveShare (shear_box m k) (shear_degree m b) i j (2 * l + q % 2) u v w) / 8 * waveSource (fun x1 x2 x3 => fixed_value (mix b x1 x2 x3)) (shear_degree m b) i j (2 * l + q % 2) u v w| ≤ ↑(shear_waves m) * 8 * (2 / ↑fixed_one)
    let share : ℕ × ℕ × ℕ × ℕ → ℕ := fun (n, u, v, w) =>
      waveShare (shear_box m k) (shear_degree m n) i j (2 * l + q % 2) u v w
    have two (n j k v) : shear_share n j k v ≤ 2 := by grind only [shear_share]
    have eight (p) : share p ≤ 2 * 2 * 2 := by simp only [share, waveShare]; /-> ⊢ shear_share (shear_box m k 0) (shear_degree m p.1 0) i p.2.1 * shear_share (shear_box m k 1) (shear_degree m p.1 1) j p.2.2.1 * shear_share (2 * shear_box m k 2) (shear_degree m p.1 2) (2 * l + q % 2) p.2.2.2 ≤ 2 * 2 * 2 -/ gcongr <;> apply two
    have value (n : ℕ) : fixed_value (fixed_one / 8 * (8 + n)) = n / 8 := by
      simp [fixed_value, fixed_one]; /-> ⊢ 9007199254740992 * (8 + ↑n) / 72057594037927936 - 1 = ↑n / 8 -/ ring
    simpa [gridOf, sum_product, value, share] using abs_total_sub_le
      (s := range (shear_waves m) ×ˢ gridOf fun _ => 2)
      (w := fun p => fixed_one / 8 * (8 + share p))
      (c := fun (n, u, v, w) => waveSource (mix n) (shear_degree m n) i j _ u v w)
      (share · = 0) (new i hi j hj l hl)
      (by simp only [gridOf, sum_product, card_product, card_range, mul_comm (shear_waves m)]; /-> ⊢ shearNew m k a mix i j l = fixed_sum (2 * (2 * 2) * shear_waves m) (∑ i_1 ∈ range (shear_waves m), ∑ i_2 ∈ range 2, ∑ i_3 ∈ range 2, ∑ i_4 ∈ range 2, if share (i_1, i_2, i_3, i_4) = 0 then fixed_one else fixed_times (fixed_one / 8 * (8 + share (i_1, i_2, i_3, i_4))) (waveSource (mix i_1) (shear_degree m i_1) i j (2 * l + q % 2) i_2 i_3 i_4)) -/ rfl)
      fun p hp => ⟨by grw [eight]; /-> p : ℕ × ℕ × ℕ × ℕ;  hp : p ∈ range (shear_waves m) ×ˢ gridOf fun x => 2  ⊢ fixed_one / 8 * (8 + 2 * 2 * 2) ≤ 2 * fixed_one -/ decide,
        by simp only [mixed _ (mem_range.1 (mem_product.1 hp).1)]; /-> p : ℕ × ℕ × ℕ × ℕ;  hp : p ∈ range (shear_waves m) ×ˢ gridOf fun x => 2  ⊢ waveSource (shearMix m old p.1 (shear_length m p.1)) (shear_degree m p.1) i j (2 * l + q % 2) p.2.1 p.2.2.1 p.2.2.2 ≤ 2 * fixed_one -/ exact min_le_right ..,
        fun zero => .inl (by rw [zero]; /-> p : ℕ × ℕ × ℕ × ℕ;  hp : p ∈ range (shear_waves m) ×ˢ gridOf fun x => 2;  zero : share p = 0  ⊢ fixed_one / 8 * (8 + 0) = fixed_one -/ rfl)⟩
  --> ⊢ |∑ n ∈ range (shear_waves m), 1 * (cubeWave (shear_degree m n) x y t * cubeSum (shear_box m k) (q + shear_degree m n 2) (fun x1 x2 x3 => fixed_value (mix n x1 x2 x3)) x y t) - …| ≤ ∑ n ∈ range (shear_waves m), ↑(∏ d ∈ range 3, shear_box m k d) * (↑(shear_length m n) * (2 / ↑fixed_one))
  simp only [shear, sum_mul]
  --> ⊢ |… - ∑ b ∈ range (cube_rows m), ∑ i ∈ range (shear_waves m), ∑ i_1 ∈ range (shear_length m i), (if shear_row m i i_1 = b then cubeWave (shear_degree m i) x y t * fixed_value (shear_weight m i i_1) else 0) * …| ≤ …
  grw [sum_comm, ← sum_sub_distrib, abs_sum_le_sum_abs]
  --> ⊢ ∑ i ∈ range (shear_waves m), |1 * (cubeWave (shear_degree m i) x y t * cubeSum (shear_box m k) (q + shear_degree m i 2) (fun x1 x2 x3 => fixed_value (mix i x1 x2 x3)) x y t) - ∑ x_1 ∈ range (cube_rows m), ∑ i_1 ∈ range (shear_length m i), (if shear_row m i i_1 = x_1 then … else 0) * cubeSum (shear_box m k) (cube_odd m a + cube_odd m x_1) (fun x1 x2 x3 => fixed_value (old x_1 x1 x2 x3)) x y t| ≤ …
  refine sum_le_sum fun n hn => ?_
  --> n : ℕ;  hn : n ∈ range (shear_waves m)
  --> ⊢ |1 * (cubeWave (shear_degree m n) x y t * cubeSum (shear_box m k) (q + shear_degree m n 2) (fun x1 x2 x3 => fixed_value (mix n x1 x2 x3)) x y t) - ∑ x_1 ∈ range (cube_rows m), ∑ i ∈ range (shear_length m n), (if shear_row m n i = x_1 then cubeWave (shear_degree m n) x y t * fixed_value (shear_weight m n i) else 0) * …| ≤ …
  rw [mem_range] at hn
  --> hn : n < shear_waves m
  have same (i) (hi : i < shear_length m n) : cubeSum (shear_box m k)
      (cube_odd m a + cube_odd m (shear_row m n i)) =
        cubeSum (shear_box m k) (q + shear_degree m n 2) := by
    unfold cubeSum
    --> ⊢ (fun C x y t => gridSum (shear_box m k) C (fun k => cos (↑k * arccos x)) (fun k => cos (↑k * arccos y)) fun k => cos (↑(2 * k + … % 2) * arccos t)) = fun C x y t => gridSum (shear_box m k) C (fun k => cos (↑k * arccos x)) (fun k => cos (↑k * arccos y)) fun k => cos (↑(2 * k + (q + shear_degree m n 2) % 2) * arccos t)
    have := parity n hn i hi
    --> this : (cube_odd m 0 + cube_odd m (shear_row m n i) + shear_degree m n 2) % 2 = 0
    rw [show (q + shear_degree m n 2) % 2 = (cube_odd m a + cube_odd m (shear_row m n i)) % 2 by
      omega]
  rw [sum_comm]
  --> ⊢ |… - ∑ y_1 ∈ range (shear_length m n), ∑ x_1 ∈ range (cube_rows m), (if shear_row m n y_1 = x_1 then cubeWave (shear_degree m n) x y t * fixed_value (shear_weight m n y_1) else 0) * …| ≤ …
  simp +contextual only [ite_mul, zero_mul, sum_ite_eq, mem_range, lt n hn, ite_true, same, one_mul,
    mul_assoc, ← mul_sum, ← mul_sub]
  --> ⊢ |cubeWave (shear_degree m n) x y t * (… - ∑ i ∈ range (shear_length m n), fixed_value (shear_weight m n i) * cubeSum (shear_box m k) (q + shear_degree m n 2) (fun x1 x2 x3 => fixed_value (old (shear_row m n i) x1 x2 x3)) x y t)| ≤ …
  grw [abs_mul, abs_cubeWave_le, one_mul]
  --> ⊢ |cubeSum (shear_box m k) (q + shear_degree m n 2) (fun x1 x2 x3 => fixed_value (mix n x1 x2 x3)) x y t - ∑ i ∈ range (shear_length m n), fixed_value (shear_weight m n i) * cubeSum (shear_box m k) (q + shear_degree m n 2) (fun x1 x2 x3 => fixed_value (old (shear_row m n i) x1 x2 x3)) x y t| ≤ ↑(∏ d ∈ range 3, shear_box m k d) * (↑(shear_length m n) * (2 / ↑fixed_one))
  refine abs_cubeSum_sub_sum_le _ fun i hi j hj l hl => ?_
  --> i : ℕ;  hi : i < shear_box m k 0;  j : ℕ;  hj : j < shear_box m k 1;  l : ℕ;  hl : l < shear_box m k 2
  --> ⊢ |fixed_value (mix n i j l) - ∑ b ∈ range (shear_length m n), fixed_value (shear_weight m n b) * fixed_value (old (shear_row m n b) i j l)| ≤ ↑(shear_length m n) * (2 / ↑fixed_one)
  simpa using abs_total_sub_le (s := range (shear_length m n))
    (fun b => old (shear_row m n b) i j l = fixed_one) (mixes n hn i hi j hj l hl)
    (by rw [card_range, mixed n hn, shearMix])
    fun b hb => ⟨weights n hn b (mem_range.1 hb), le .., .inr⟩

end

/-! ## The text `sheared` -/

variable (m) (kept : Coeffs)

/-- The coefficients of each entry, followed by zeros. -/
def shearPadded : Coeffs := fun e x y t =>
  if x < shear_terms m e 0 ∧ y < shear_terms m e 1 ∧ t < shear_terms m e 2 then kept e x y t
  else fixed_one

/-- The checker reads them from a table. -/
def shearRead : Coeffs := fun e x y t =>
  letI card := 0x1000000 * cube_start m 3 e + 0x10000 * cube_terms m e 0 +
    0x100 * cube_terms m e 1 + cube_terms m e 2
  if t < card % 0x100 ∧ y < card / 0x100 % 0x100 ∧ x < card / 0x10000 % 0x100 then
    cubeTable m (shearPadded m kept)
      (card / 0x1000000 + (card % 0x100 * (card / 0x100 % 0x100 * x + y) + t))
  else fixed_one

/-- The mixes of the row `a`. Each sum ends with the last entry that is long enough. -/
def rowMixes (a : ℕ) : Coeffs := fun n x y t =>
  letI reach d k := shear_reach m a n d k (shear_length m n)
  shearMix m (shearRead m kept <| cube_entry a ·) n (reach 0 x ⊓ reach 1 y ⊓ reach 2 t) x y t

/-- The new column, after the shear has acted on one side. -/
def shearColumn : Coeffs := fun a => shearNew m 0 a (rowMixes m kept a)

/-- The mixes of that column. -/
def columnMixes : Coeffs := fun n => shearMix m (shearColumn m kept) n (shear_length m n)

/-- The new matrix. -/
def sheared : Coeffs := fun e x y t =>
  if shear_waves m = 0 then kept e x y t
  else if shear_line m e = 0 then shearRead m kept e x y t
  else if shear_line m e = 1 then shearNew m 1 0 (columnMixes m kept) x y t
  else shearColumn m kept (shear_line m e - 1) x y t

/-- What `shear_passes` says. -/
def ShearPasses : Prop :=
  (∀ a < cube_rows m, ∀ b < cube_rows m, shear_entry_fits m a b = 1) ∧
    (∀ n < shear_waves m, shear_wave_fits m n = 1) ∧
    (∀ a < if shear_waves m = 0 then 0 else cube_rows m, shearFits m 0 a (rowMixes m kept a) = 1) ∧
    ∀ a < if shear_waves m = 0 then 0 else 1, shearFits m 1 a (columnMixes m kept) = 1

variable {m kept}

theorem shear_reach_spec (m a n d k rows : ℕ) : shear_reach m a n d k rows ≤ rows ∧ ∀ i < rows,
    k < shear_terms m (cube_entry a (shear_row m n i)) d → i < shear_reach m a n d k rows := by
  fun_induction shear_reach <;> grind only

section

variable {e : ℕ} (he : e < cube_entries m)
  (le : ∀ d < 3, shear_terms m e d ≤ min (cube_terms m e d) (N d) ∧ cube_terms m e d < 256)
include he le

theorem shearRead_eq (i j k : ℕ) : shearRead m kept e i j k = shearPadded m kept e i j k := by
  simp only [Nat.forall_lt_succ_right] at le
  --> le : (((∀ m_1 < 0, shear_terms m e m_1 ≤ min (cube_terms m e m_1) (N m_1) ∧ cube_terms m e m_1 < 256) ∧ shear_terms m e 0 ≤ min (cube_terms m e 0) (N 0) ∧ cube_terms m e 0 < 256) ∧ shear_terms m e 1 ≤ min (cube_terms m e 1) (N 1) ∧ cube_terms m e 1 < 256) ∧ shear_terms m e 2 ≤ min (cube_terms m e 2) (N 2) ∧ cube_terms m e 2 < 256
  unfold shearRead
  generalize eq : _ + _ + _ + cube_terms m e 2 = card
  --> card : ℕ
  --> eq : 16777216 * cube_start m 3 e + 65536 * cube_terms m e 0 + 256 * cube_terms m e 1 + cube_terms m e 2 = card
  --> ⊢ (if k < card % 256 ∧ j < card / 256 % 256 ∧ i < card / 65536 % 256 then cubeTable m (shearPadded m kept) (card / 16777216 + (card % 256 * (card / 256 % 256 * i + j) + k)) else fixed_one) = shearPadded m kept e i j k
  simp only [show card % 0x100 = cube_terms m e 2 ∧ card / 0x100 % 0x100 = cube_terms m e 1 ∧
    card / 0x10000 % 0x100 = cube_terms m e 0 ∧ card / 0x1000000 = cube_start m 3 e by omega]
  --> ⊢ (if k < cube_terms m e 2 ∧ j < cube_terms m e 1 ∧ i < cube_terms m e 0 then cubeTable m (shearPadded m kept) (cube_start m 3 e + (cube_terms m e 2 * (cube_terms m e 1 * i + j) + k)) else fixed_one) = shearPadded m kept e i j k
  split_ifs with inside
  --> inside : k < cube_terms m e 2 ∧ j < cube_terms m e 1 ∧ i < cube_terms m e 0
  --> ⊢ … = shearPadded m kept e i j k
  exacts [cubeTable_eq he inside.2.2 inside.2.1 inside.1, (ite_eq_right (by omega)).symm]

theorem cubeSum_shearRead : cubeSum N q (fixed_value <| shearRead m kept e · · ·) x y t =
    cubeSum (shear_terms m e) q (fixed_value <| kept e · · ·) x y t := by
  simp only [cubeSum, gridSum_eq, shearRead_eq he le, shearPadded]
  --> ⊢ ∑ p ∈ gridOf N, fixed_value (if p.1 < shear_terms m e 0 ∧ p.2.1 < shear_terms m e 1 ∧ p.2.2 < shear_terms m e 2 then kept e p.1 p.2.1 p.2.2 else fixed_one) * cos (↑(2 * p.2.2 + q % 2) * arccos t) * cos (↑p.2.1 * arccos y) * cos (↑p.1 * arccos x) = ∑ p ∈ gridOf (shear_terms m e), fixed_value (kept e p.1 p.2.1 p.2.2) * cos (↑(2 * p.2.2 + q % 2) * arccos t) * cos (↑p.2.1 * arccos y) * cos (↑p.1 * arccos x)
  simp only [Nat.forall_lt_succ_right] at le
  --> le : (((∀ m_1 < 0, shear_terms m e m_1 ≤ min (cube_terms m e m_1) (N m_1) ∧ cube_terms m e m_1 < 256) ∧ shear_terms m e 0 ≤ min (cube_terms m e 0) (N 0) ∧ cube_terms m e 0 < 256) ∧ shear_terms m e 1 ≤ min (cube_terms m e 1) (N 1) ∧ cube_terms m e 1 < 256) ∧ shear_terms m e 2 ≤ min (cube_terms m e 2) (N 2) ∧ cube_terms m e 2 < 256
  refine (sum_subset_zero_on_sdiff (by grind [gridOf]) (fun p hp => ?_)
    (by simp +contextual [gridOf])).symm
  --> p : ℕ × ℕ × ℕ;  hp : p ∈ gridOf N \ gridOf (shear_terms m e)
  --> ⊢ fixed_value (if p.1 < shear_terms m e 0 ∧ p.2.1 < shear_terms m e 1 ∧ p.2.2 < shear_terms m e 2 then kept e p.1 p.2.1 p.2.2 else fixed_one) * cos (↑(2 * p.2.2 + q % 2) * arccos t) * cos (↑p.2.1 * arccos y) * cos (↑p.1 * arccos x) = 0
  rw [ite_eq_right (by grind [gridOf])]
  --> ⊢ fixed_value fixed_one * … * cos (↑p.2.1 * arccos y) * cos (↑p.1 * arccos x) = 0
  simp [fixed_value, cast_fixed_one]

end

theorem ShearPasses.rowMixes_eq (h : ShearPasses m kept) (ha : a < cube_rows m) (n : ℕ)
    (hn : n < shear_waves m) :
    rowMixes m kept a n = shearMix m (shearRead m kept <| cube_entry a ·) n (shear_length m n) := by
  ext x y t
  --> x y t : ℕ
  --> ⊢ rowMixes m kept a n x y t = shearMix m (fun x => shearRead m kept (cube_entry a x)) n (shear_length m n) x y t
  choose le long using (shear_reach_spec m a n · · (shear_length m n))
  --> le : ∀ (x1 x2 : ℕ), shear_reach m a n x1 x2 (shear_length m n) ≤ shear_length m n
  --> long : ∀ (x1 x2 i : ℕ), i < shear_length m n → x2 < shear_terms m (cube_entry a (shear_row m n i)) x1 → i < shear_reach m a n x1 x2 (shear_length m n)
  refine shearMix_eq (min_le_of_right_le (le ..)) fun i hi => ?_
  --> i : ℕ
  --> hi : i ∈ Ico (min (min ((fun d k => shear_reach m a n d k (shear_length m n)) 0 x) ((fun d k => shear_reach m a n d k (shear_length m n)) 1 y)) ((fun d k => shear_reach m a n d k (shear_length m n)) 2 t)) (shear_length m n)
  --> ⊢ shearRead m kept (cube_entry a (shear_row m n i)) x y t = fixed_one
  obtain ⟨late, hi⟩ := mem_Ico.1 hi
  --> late : min (min ((fun d k => shear_reach m a n d k (shear_length m n)) 0 x) ((fun d k => shear_reach m a n d k (shear_length m n)) 1 y)) ((fun d k => shear_reach m a n d k (shear_length m n)) 2 t) ≤ i
  --> hi : i < shear_length m n
  have hb := (of_flag ((of_flag (h.2.1 n hn)).1 i hi)).1
  --> hb : shear_row m n i < cube_rows m
  rw [shearRead_eq (cube_entry_lt ha hb) ((of_flag (h.1 a ha _ hb)).2 · · |>.2)]
  --> ⊢ shearPadded m kept (cube_entry a (shear_row m n i)) x y t = fixed_one
  exact ite_eq_right fun ⟨hx, hy, ht⟩ =>
    late.not_gt (lt_min (lt_min (long _ _ i hi hx) (long _ _ i hi hy)) (long _ _ i hi ht))

/-- **If the sheared matrix passes at its controls, then the old one is nearly positive.** -/
theorem ShearPasses.exists_psd (h : ShearPasses m kept) {test : GramTest}
    (pass : test.cube m (sheared m kept) = 1) (le : ∀ e x y t, kept e x y t ≤ 2 * fixed_one)
    (x y t : ℝ) : ∃ B, psd (cube_rows m) B ∧ ∀ a < cube_rows m, ∀ b < cube_rows m,
      |cubeSum (shear_terms m (cube_entry a b)) (cube_odd m a + cube_odd m b)
        (fixed_value <| kept (cube_entry a b) · · ·) x y t - B a b| ≤ shear_error m a b := by
  have ⟨entries, waves, columns, corner⟩ := h
  --> entries : ∀ a < cube_rows m, ∀ b < cube_rows m, shear_entry_fits m a b = 1
  --> waves : ∀ n < shear_waves m, shear_wave_fits m n = 1
  --> columns : ∀ a < if shear_waves m = 0 then 0 else cube_rows m, shearFits m 0 a (rowMixes m kept a) = 1
  --> corner : ∀ a < if shear_waves m = 0 then 0 else 1, shearFits m 1 a (columnMixes m kept) = 1
  choose line terms room using fun a ha b hb => of_flag (entries a ha b hb)
  --> line : ∀ a < cube_rows m, ∀ b < cube_rows m, shear_line m (cube_entry a b) = if (if shear_waves m = 0 then 0 else 1 - a + (1 - b)) = 0 then 0 else a + b + 1
  --> terms : ∀ a < cube_rows m, ∀ b < cube_rows m, ∀ d < 3, cube_terms m (cube_entry a b) d = if (if shear_waves m = 0 then 0 else 1 - a + (1 - b)) = 0 then shear_terms m (cube_entry a b) d else shear_box m (if shear_waves m = 0 then 0 else 1 - a + (1 - b)) d
  --> room : ∀ a < cube_rows m, ∀ b < cube_rows m, ∀ d < 3, shear_terms m (cube_entry a b) d ≤ min (cube_terms m (cube_entry a b) d) (shear_box m 0 d) ∧ cube_terms m (cube_entry a b) d < 256
  have read (e x y t) : shearRead m kept e x y t ≤ 2 * fixed_one := by
    simp only [shearRead, cubeTable, shearPadded]
    split_ifs <;> first | apply le | omega
  have positive := test.psd_of_cube pass (fun _ _ _ _ => by
    --> ⊢ sheared m kept x✝³ x✝² x✝¹ x✝ ≤ 2 * fixed_one
    unfold sheared; split_ifs; exacts [le .., read .., min_le_right .., min_le_right ..]) x y t
  --> positive : psd (cube_rows m) fun a b => cubeSum (cube_terms m (cube_entry a b)) (cube_odd m a + cube_odd m b) (fun x1 x2 x3 => fixed_value (sheared m kept (cube_entry a b) x1 x2 x3)) x y t
  obtain zero | pos := (shear_waves m).eq_zero_or_pos
  --> zero : shear_waves m = 0
  · exact ⟨_, positive, fun a ha b hb => by
      --> a : ℕ;  ha : a < cube_rows m;  b : ℕ;  hb : b < cube_rows m
      --> ⊢ |… - cubeSum (cube_terms m (cube_entry a b)) (cube_odd m a + cube_odd m b) (fun x1 x2 x3 => fixed_value (sheared m kept (cube_entry a b) x1 x2 x3)) x y t| ≤ shear_error m a b
      simp [cubeSum, gridSum, terms a ha b hb, sheared, shear_error, shear_noise, zero]⟩
  --> pos : shear_waves m > 0
  simp only [pos.ne', ite_false] at columns corner line terms
  --> columns : ∀ a < cube_rows m, shearFits m 0 a (rowMixes m kept a) = 1
  --> corner : ∀ a < 1, shearFits m 1 a (columnMixes m kept) = 1
  --> line : ∀ a < cube_rows m, ∀ b < cube_rows m, shear_line m (cube_entry a b) = if 1 - a + (1 - b) = 0 then 0 else a + b + 1
  --> terms : ∀ a < cube_rows m, ∀ b < cube_rows m, ∀ d < 3, cube_terms m (cube_entry a b) d = if 1 - a + (1 - b) = 0 then shear_terms m (cube_entry a b) d else shear_box m (1 - a + (1 - b)) d
  replace corner := abs_shearNew_sub_le (x := x) (y := y) (t := t) waves one_lt_two
    (corner 0 one_pos) (fun _ _ => rfl) fun _ _ _ _ => min_le_right ..
  --> corner : |cubeSum (shear_box m (1 + 1)) (cube_odd m 0 + cube_odd m 0) (fun x1 x2 x3 => fixed_value (shearNew m 1 0 (columnMixes m kept) x1 x2 x3)) x y t - ∑ b ∈ range (cube_rows m), shear m x y t b * cubeSum (shear_box m 1) (cube_odd m 0 + cube_odd m b) (fun x1 x2 x3 => fixed_value (shearColumn m kept b x1 x2 x3)) x y t| ≤ shear_noise m 1
  refine exists_psd_of_sheared positive (fun a ha b hb => ?_)
    (fun a b => by rw [cube_entry_comm, add_comm]) (shear_zero waves pos) sum_abs_shear_le
    (fun a ha => ?_) corner
  --> a : ℕ;  ha : a < cube_rows m;  b : ℕ;  hb : b < cube_rows m  ⊢ (long)
  · split_ifs with old
    --> old : 0 < a ∧ 0 < b
    --> ⊢ cubeSum (cube_terms m (cube_entry a b)) (cube_odd m a + cube_odd m b) (fun x1 x2 x3 => fixed_value (sheared m kept (cube_entry a b) x1 x2 x3)) x y t = …
    · rw [← cubeSum_shearRead (N := cube_terms m (cube_entry a b)) (cube_entry_lt ha hb)
        fun d hd => by have := room a ha b hb d hd; /-> d : ℕ;  hd : d < 3;  this : shear_terms m (cube_entry a b) d ≤ min (cube_terms m (cube_entry a b) d) (shear_box m 0 d) ∧ cube_terms m (cube_entry a b) d < 256  ⊢ shear_terms m (cube_entry a b) d ≤ min (cube_terms m (cube_entry a b) d) (cube_terms m (cube_entry a b) d) ∧ cube_terms m (cube_entry a b) d < 256 -/ omega]
      --> ⊢ … = cubeSum (cube_terms m (cube_entry a b)) (cube_odd m a + cube_odd m b) (fun x1 x2 x3 => fixed_value (shearRead m kept (cube_entry a b) x1 x2 x3)) x y t
      simp [sheared, pos.ne', line a ha b hb, Nat.sub_eq_zero_of_le old.1,
        Nat.sub_eq_zero_of_le old.2]
    --> old : ¬(0 < a ∧ 0 < b);  h✝ : 0 < a + b
    --> ⊢ cubeSum (cube_terms m (cube_entry a b)) (cube_odd m a + cube_odd m b) (fun x1 x2 x3 => fixed_value (sheared m kept (cube_entry a b) x1 x2 x3)) x y t = cubeSum (shear_box m 1) (cube_odd m 0 + cube_odd m (a + b)) (fun x1 x2 x3 => fixed_value (shearColumn m kept (a + b) x1 x2 x3)) x y t
    all_goals
      simp only [cubeSum, gridSum, sheared, line a ha b hb, terms a ha b hb, Nat.reduceLT]
      cases a <;> cases b <;> first | omega | simp [pos.ne', add_comm (cube_odd m 0)]
  --> a : ℕ;  ha : a < cube_rows m
  --> ⊢ |cubeSum (shear_box m 1) (cube_odd m 0 + cube_odd m a) (fun x1 x2 x3 => fixed_value (shearColumn m kept a x1 x2 x3)) x y t - ∑ b ∈ range (cube_rows m), shear m x y t b * …| ≤ shear_noise m 0
  · convert abs_shearNew_sub_le (x := x) (y := y) (t := t) waves two_pos (columns a ha)
      (h.rowMixes_eq ha) fun _ => read _ using 3
    --> ⊢ … = cubeSum (shear_box m (0 + 1)) (cube_odd m a + cube_odd m 0) (fun x1 x2 x3 => fixed_value (shearNew m 0 a (rowMixes m kept a) x1 x2 x3)) x y t
    · rw [add_comm, shearColumn, zero_add]
    --> ⊢ … = ∑ b ∈ range (cube_rows m), shear m x y t b * cubeSum (shear_box m 0) (cube_odd m a + cube_odd m b) (fun x1 x2 x3 => fixed_value (shearRead m kept (cube_entry a b) x1 x2 x3)) x y t
    · exact sum_below_congr rfl fun b hb => by
        --> b : ℕ;  hb : b < cube_rows m
        --> ⊢ shear m x y t b * cubeSum (shear_terms m (cube_entry a b)) (cube_odd m a + cube_odd m b) (fun x1 x2 x3 => fixed_value (kept (cube_entry a b) x1 x2 x3)) x y t = shear m x y t b * cubeSum (shear_box m 0) (cube_odd m a + cube_odd m b) (fun x1 x2 x3 => fixed_value (shearRead m kept (cube_entry a b) x1 x2 x3)) x y t
        rw [cubeSum_shearRead (cube_entry_lt ha hb) (room a ha b hb)]

end

end Jellium.Triangle

end Triangle.ShearFacts

section Triangle.View

/-! # The matrix of a lemma, in a chart

We turn every row with the sides and divide it by its decay, which does not change whether the form
is positive. Each of its terms is then a coefficient, times a few *curves*, which are real functions
of one side each, times a *twist*, whose size is at most one. A *view* collects the terms of a slab
in one of the six orders, and each entry of the real matrix, or *part*, is fed by a few views.
The view `w` is the tree `w / 6`, in the order `w % 6`. -/

open Finset Numerics

namespace Jellium.Triangle

open Calculus

noncomputable section

/-- The kernel behind the curve `k`. -/
def curveProfile (k : ℕ) : Profile :=
  ⟨curve_grade k 0 - curve_grade k 1, curve_grade k 2, curve_grade k 3, curve_exact k⟩

/-- The sum over the children of `g` in a pile. -/
def pileSum {M : Type*} [AddCommMonoid M] (kind g : ℕ) (F : ℕ → M) : M :=
  ∑ i ∈ range (pile_length kind g), F (pile_start kind g + i)

section

variable {K : Type*} [CommSemiring K] (w : ℕ) (a : ℕ → ℕ → ℕ → K) (v : ℕ → ℕ → K)

/-- The group `g` in the view `w`, if its slots hold `a g`, and the curves on side `s` are `v s`. -/
def groupSum (g : ℕ) : K :=
  letI run far n := v (view_side w far) (group_curve (view_run w far) g + n)
  ∑ k ∈ range (group_size (view_run w 1) g),
    (∑ i ∈ range (group_size (view_run w 0) g), a g k i * run 0 i) * run 1 k

/-- The whole view, if its buds have the twists `z`. -/
def viewSum (z : ℕ → K) : K :=
  (∑ l ∈ range (view_buds w), groupSum w a v (bud_group (view_bud w l)) * z (view_bud w l)) *
    ∏ s ∈ range 3, v (triple_corner (w % 6) s) (tree_curve (w / 6) s)

end

variable (c : ℕ) (x y t : ℝ)

/-- A twist, at the point `(x, y, t)` of the chart `c`. -/
def twist (power : ℕ → ℕ) (turns : ℕ → ℕ → ℕ) : ℂ :=
  (∏ v ∈ range 3, base c v x y t ^ power v : ℝ) * phase (turns 0) (turns 1) (ratio c x y) t

/-- The view `w` at that point, for any real slots and curves. -/
def viewValue (w : ℕ) (a : ℕ → ℕ → ℕ → ℝ) (v : ℕ → ℕ → ℝ) : ℂ :=
  viewSum w (a · · ·) (v · ·) fun i => twist c x y t (bud_power w i) (bud_turns w i)

/-- The same for the true ones. -/
def exactView (w : ℕ) : ℂ := viewValue c x y t w (slot_coeff <| group_slot (view_run w 0) · · ·)
  fun s k => curve (curveProfile k) c s (side c s x y t)

/-- The part `z`, given the factors of its feeds and the values of the views. -/
def partSum (z : ℕ) (factor : ℕ → ℝ) (view : ℕ → ℂ) : ℝ :=
  pileSum part_feeds z fun f => factor f * (view (feed_source f / 4) * .I ^ part_parity z).re

/-- The matrix of the lemma `j` is positive at that point. -/
def IsPositiveAt (j : ℕ) : Prop := psd (lemma_rows j) fun a b =>
  partSum (lemma_part j (cube_entry a b)) feed_factor (exactView c x y t)

/-- So are those of all the lemmas, everywhere. -/
def ArePositive : Prop := ∀ j < lemma_count, ∀ c < 3, ∀ x ∈ Set.Icc 0 1, ∀ y ∈ Set.Icc 0 1,
  ∀ t ∈ Set.Icc (-1) 1, IsPositiveAt c x y t j

end

end Jellium.Triangle

end Triangle.View

section Triangle.ViewFacts

/-! # The real matrices are the forms of the lemmas

We check that the views list each term of their trees once, with the right twist, and that the feeds
list each product of the real and imaginary parts of two rows. Such a product is a *lead*, and with
the six orders a slab has 24 of them. Spins are stored plus 128. Nothing is rounded here. -/

open Finset Numerics Real
open scoped ComplexConjugate

namespace Jellium.Triangle

open Calculus

attribute [local congr] prod_below_congr sum_below_congr

noncomputable section

/-- The assertions about views. -/
structure ViewFacts : Prop where
  mirrors : ∀ r < row_count, row_mirror (row_mirror r) = r ∧
    ∀ v < 3, row_frame (row_mirror r) v = -row_frame r v ∧
      row_order (row_mirror r) v = row_order r v
  views : ∀ w < 6 * tree_count, view_fits w = 1
  leads : ∀ j < lemma_count, ∀ i < 24 * lemma_slabs j, lead_fits j (24 * lemma_first j + i) = 1
  feeds : ∀ j < lemma_count, ∀ a < lemma_rows j, ∀ b < lemma_rows j,
    ∀ i < pile_length part_feeds (lemma_part j (cube_entry a b)),
      feed_fits j (lemma_row j + a) (lemma_row j + b) (lemma_part j (cube_entry a b)) i = 1

/-- The curve `k` with a spin, on a side of length `R` and direction `φ`. -/
def spunCurve (k spin : ℕ) (R φ : ℝ) : ℂ :=
  amplitude (curveProfile k) (arctan R) * cis ((spin - 128) * φ)

/-- The group `g`, if the curve `k` with the spin `l` has the value `F s k l` on side `s`. -/
def groupValue (F : ℕ → ℕ → ℕ → ℂ) (g : ℕ) : ℂ :=
  letI run v n := F (v + 1) (group_curve v g + n) (group_spin v g)
  ∑ k ∈ range (group_size 1 g), ∑ i ∈ range (group_size 0 g),
    slot_coeff (group_slot 0 g k i) * (run 0 i * run 1 k)

/-- The tree `u`, on sides with the lengths `R` and the directions `φ`. -/
def treeValue (u : ℕ) (R φ : ℕ → ℝ) : ℂ :=
  letI F s k l := spunCurve k l (R s) (φ s)
  (∏ s ∈ range 3, F s (tree_curve u s) (tree_spin u s)) * pileSum tree_groups u (groupValue F)

/-- The view `w` on the same sides. The last three orders reverse them. -/
def reorderedTree (w : ℕ) (R φ : ℕ → ℝ) : ℂ := treeValue (w / 6) (R <| triple_corner (w % 6) ·)
  fun s => φ (triple_corner (w % 6) s) + (w % 6 / 3 : ℕ) * π

/-- The sides are those of the point `(x, y, t)` of the chart `c`. -/
structure IsCharted (c : ℕ) (x y t : ℝ) (R φ : ℕ → ℝ) : Prop where
  hc : c < 3
  hx : x ∈ Set.Icc 0 1
  hy : y ∈ Set.Icc 0 1
  ht : t ∈ Set.Icc (-1) 1
  turns : ∀ v < 2, φ (2 * v) = bearing v (ratio c x y) t + φ 1
  sides : ∀ v < 3, HasSide c v x y t (R v)

/-- The decay and the phase that we take out of a term, or of a row. -/
def decayPhase (c : ℕ) (x y t : ℝ) (order : ℕ → ℕ) (angle : ℝ) : ℂ :=
  (∏ v ∈ range 3, base c v x y t ^ order v : ℝ) * cis angle

/-- Those of the row `r`. -/
def rowFactor (c : ℕ) (x y t : ℝ) (φ : ℕ → ℝ) (r : ℕ) : ℂ :=
  decayPhase c x y t (row_order r) (-∑ s ∈ range 3, row_frame r s * φ s)

variable {c g j r w : ℕ} {x y t : ℝ} {R φ : ℕ → ℝ}

theorem decayPhase_mul (m n : ℕ → ℕ) (α β : ℝ) :
    decayPhase c x y t m α * decayPhase c x y t n β = decayPhase c x y t (m + n) (α + β) := by
  simp only [decayPhase, Pi.add_apply, pow_add, prod_mul_distrib, Complex.ofReal_mul, cis_add]
  --> ⊢ ↑(∏ v ∈ range 3, base c v x y t ^ m v) * cis α * (↑(∏ v ∈ range 3, base c v x y t ^ n v) * cis β) = ↑(∏ v ∈ range 3, base c v x y t ^ m v) * ↑(∏ v ∈ range 3, base c v x y t ^ n v) * (cis α * cis β)
  ring

theorem triple_corner_lt (o s : ℕ) : triple_corner o s < 3 := Nat.mod_lt _ three_pos

theorem image_triple_corner (w : ℕ) : (range 3).image (triple_corner (w % 6)) = range 3 :=
  (by decide +kernel : ∀ o < 6, (range 3).image (triple_corner o) = range 3) _ (by omega)

theorem prod_triple_corner (w : ℕ) (F : ℕ → ℝ) :
    ∏ s ∈ range 3, F (triple_corner (w % 6) s) = ∏ s ∈ range 3, F s := by
  rw [← prod_image (injOn_of_card_image_eq (by rw [image_triple_corner])), image_triple_corner]

/-- Reversing a side changes the sign of a curve of odd spin. -/
theorem spunCurve_reverse (k l n : ℕ) (R φ : ℝ) :
    spunCurve k l R (φ + n * π) = ((-1) ^ l) ^ n * spunCurve k l R φ := by
  rw [spunCurve, spunCurve, mul_left_comm, ← show cis π = -1 by simp [Complex.ext_iff], cis_pow,
    cis_pow, ← cis_add, show n * (l * π) + (l - 128) * φ =
      (l - 128) * (φ + n * π) + (64 * n : ℕ) * (2 * π) by push_cast; /-> ⊢ ↑n * (↑l * π) + (↑l - 128) * φ = (↑l - 128) * (φ + ↑n * π) + 64 * ↑n * (2 * π) -/ ring]
  --> ⊢ ↑(amplitude (curveProfile k) (arctan R)) * cis ((↑l - 128) * (φ + ↑n * π)) = ↑(amplitude (curveProfile k) (arctan R)) * cis ((↑l - 128) * (φ + ↑n * π) + ↑(64 * n) * (2 * π))
  exact congrArg _ (by simp [Complex.ext_iff, -Nat.cast_mul])

namespace IsCharted

variable (h : IsCharted c x y t R φ)
include h

theorem rowFactor_ne_zero (r : ℕ) : rowFactor c x y t φ r ≠ 0 := by
  have all : ∏ v ∈ range 3, base c v x y t ≠ 0 := ne_zero_pow two_ne_zero <| by
    --> ⊢ (∏ v ∈ range 3, base c v x y t) ^ 2 ≠ 0
    have side := h.sides 2 (by simp)
    --> side : HasSide c 2 x y t (R 2)
    rw [sq_prod_base h.hc (by simp) (chartMonomial_mem h.hx h.hy).1 h.ht]
    --> ⊢ (if IsShort c 2 then 1 else Triangle.side c 2 x y t) ≠ 0
    grind [HasSide]
  exact mul_ne_zero (Complex.ofReal_ne_zero.2 <| prod_ne_zero_iff.2 fun v hv =>
    pow_ne_zero _ (prod_ne_zero_iff.1 all v hv)) (Complex.exp_ne_zero _)

/-- All the terms of a group decay and turn in the same way. -/
theorem group_eq (hangs : group_hangs w g = 1) :
    letI p := triple_corner (w % 6)
    letI F s k l := spunCurve k l (R (p s)) (φ (p s) + (w % 6 / 3 : ℕ) * π)
    letI v s k : ℂ := curve (curveProfile k) c s (side c s x y t)
    letI i := view_bud w (group_bud (w % 2) g)
    (∏ s ∈ range 3, F s (tree_curve (w / 6) s) (tree_spin (w / 6) s)) * groupValue F g =
      rowFactor c x y t φ (view_row w 0) * rowFactor c x y t φ (view_row w 1) *
        (((-1) ^ tree_odd (w / 6)) ^ (w % 6 / 3) *
          (groupSum w (fun g k i => (slot_coeff (group_slot (view_run w 0) g k i) : ℂ)) v g *
            twist c x y t (bud_power w i) (bud_turns w i) *
              ∏ s ∈ range 3, v (p s) (tree_curve (w / 6) s))) := by
  obtain ⟨-, bud, twists, odd, same⟩ := of_flag hangs
  --> bud : bud_group (view_bud w (group_bud (w % 2) g)) = g
  --> twists : ∀ v < 3, twist_fits w (view_bud w (group_bud (w % 2) g)) v = 1
  --> odd : (∑ s ∈ range 3, tree_spin (w / 6) s + ∑ v ∈ range 2, group_spin v g) % 2 = tree_odd (w / 6)
  --> same : ∀ v < 2, ∀ n < group_size v g, curve_grade (group_curve v g + n) 2 = curve_grade (group_curve v g) 2
  generalize view_bud w (group_bud (w % 2) g) = i at *
  --> i : ℕ;  bud : bud_group i = g;  twists : ∀ v < 3, twist_fits w i v = 1
  --> ⊢ … = … * (… * (… * twist c x y t (bud_power w i) (bud_turns w i) * …))
  choose spins orders using fun v hv => of_flag (twists v hv)
  -- Each curve comes with a decay and a phase `G`.
  --> orders : ∀ v < 3, (∑ s ∈ range 3, if v ≤ triple_corner (w % 6) s then (fun s => curve_grade (tree_curve (w / 6) s) 2 + if s = 0 then 0 else curve_grade (group_curve (s - 1) (bud_group i)) 2) s else 0) = ∑ k ∈ range 2, row_order (view_row w k) v + bud_power w i v
  let G (s order l : ℕ) := decayPhase c x y t (if · ≤ triple_corner (w % 6) s then order else 0)
    ((l - 128) * φ (triple_corner (w % 6) s))
  have each (s k l) : letI p := triple_corner (w % 6) s; spunCurve k l (R p) (φ p) =
      curve (curveProfile k) c p (side c p x y t) * G s (curve_grade k 2) l := by
    have lt := triple_corner_lt (w % 6) s
    --> lt : triple_corner (w % 6) s < 3
    rw [spunCurve, (h.sides _ lt).amplitude_eq h.hc lt h.hx h.hy h.ht, Complex.ofReal_mul,
      mul_assoc]
    --> ⊢ ↑(∏ i ∈ range 3, base c i x y t ^ if i ≤ triple_corner (w % 6) s then (curveProfile k).order else 0) * (… * cis ((↑l - 128) * φ (triple_corner (w % 6) s))) = ↑(curve (curveProfile k) c (triple_corner (w % 6) s) (side c (triple_corner (w % 6) s) x y t)) * G s (curve_grade k 2) l
    exact mul_left_comm ..
  -- Their product is that of the two rows, times the twist.
  have total : rowFactor c x y t φ (view_row w 0) * rowFactor c x y t φ (view_row w 1) *
      twist c x y t (bud_power w i) (bud_turns w i) =
        (∏ s ∈ range 3, G s (curve_grade (tree_curve (w / 6) s) 2) (tree_spin (w / 6) s)) *
          ∏ v ∈ range 2, G (v + 1) (curve_grade (group_curve v g) 2) (group_spin v g) := by
    rw [twist, phase_eq (ρ := ratio c x y) (chartMonomial_mem h.hx h.hy) h.ht, ← decayPhase]
    --> ⊢ … * decayPhase c x y t (bud_power w i) (∑ v ∈ range 2, (↑(bud_turns w i 0 v) - ↑(bud_turns w i 1 v)) * bearing v (ratio c x y) t) = …
    simp only [G, rowFactor, prod_range_succ, prod_range_zero, one_mul, decayPhase_mul]
    refine congrArg₂ (Complex.ofReal · * cis ·) (prod_below_congr rfl fun v hv => congrArg _ ?_) ?_
    --> v : ℕ;  hv : v < 3  ⊢ (long)
    · specialize orders v hv
      --> orders : (∑ s ∈ range 3, if v ≤ triple_corner (w % 6) s then (fun s => curve_grade (tree_curve (w / 6) s) 2 + if s = 0 then 0 else curve_grade (group_curve (s - 1) (bud_group i)) 2) s else 0) = ∑ k ∈ range 2, row_order (view_row w k) v + bud_power w i v
      --> ⊢ (long)
      simp [sum_range_succ, bud, ite_add_zero] at orders ⊢
      omega
    have total := sum_below_congr rfl fun v hv => congrArg (· * φ v) (spins v hv)
    simp only [sum_mul, ite_mul, zero_mul] at total
    rw [sum_comm] at total
    simp only [sum_ite_eq, mem_range, triple_corner_lt, ite_true] at total
    --> total : ∑ i_1 ∈ range 3, (↑(tree_spin (w / 6) i_1) - 128 + if i_1 = 0 then 0 else ↑(group_spin (i_1 - 1) (bud_group i)) - 128) * φ (triple_corner (w % 6) i_1) = ∑ i_1 ∈ range 3, ((if i_1 = 1 then -(↑(bud_turns w i 0 0) - ↑(bud_turns w i 1 0)) - (↑(bud_turns w i 0 1) - ↑(bud_turns w i 1 1)) else ↑(bud_turns w i 0 (i_1 / 2)) - ↑(bud_turns w i 1 (i_1 / 2))) - ∑ k ∈ range 2, row_frame (view_row w k) i_1) * φ i_1
    --> ⊢ (long)
    simp [sum_range_succ, bud, h.turns 0, h.turns 1] at total ⊢
    linear_combination -total
  -- It does not matter which of the two runs is summed first.
  have sorted (v : ℕ → ℕ → ℂ) :
      groupSum w (fun g k i => (slot_coeff (group_slot (view_run w 0) g k i) : ℂ)) v g =
        groupValue (fun s k _ => v (triple_corner (w % 6) s) k) g := by
    obtain hw | hw := w.mod_two_eq_zero_or_one <;>
      simp only [groupSum, groupValue, view_side, view_run, Nat.add_mod w, hw, sum_mul, ← mul_assoc]
    --> hw : w % 2 = 1  ⊢ (long)
    exact sum_comm.trans (sum_congr rfl fun _ _ => sum_congr rfl fun _ _ => mul_right_comm ..)
  --> sorted : ∀ (v : ℕ → ℕ → ℂ), groupSum w (fun g k i => ↑(slot_coeff (group_slot (view_run w 0) g k i))) v g = groupValue (fun s k x => v (triple_corner (w % 6) s) k) g
  rw [show ∀ a b c d e : ℂ, a * (b * (c * d * e)) = a * d * b * e * c by intros; ring, total,
    sorted, ← odd, ← neg_one_pow_eq_pow_mod_two]
  --> ⊢ … = (((∏ s ∈ range 3, G s (curve_grade (tree_curve (w / 6) s) 2) (tree_spin (w / 6) s)) * ∏ v ∈ range 2, G (v + 1) (curve_grade (group_curve v g) 2) (group_spin v g)) * ((-1) ^ (∑ s ∈ range 3, tree_spin (w / 6) s + ∑ v ∈ range 2, group_spin v g)) ^ (w % 6 / 3) * …) * groupValue (fun s k x_1 => ↑(curve (curveProfile k) c (triple_corner (w % 6) s) (side c (triple_corner (w % 6) s) x y t))) g
  simp only [groupValue, mul_sum]
  refine sum_below_congr rfl fun k hk => sum_below_congr rfl fun i hi => ?_
  --> bud : bud_group i✝ = g;  twists : ∀ v < 3, twist_fits w i✝ v = 1
  --> orders : ∀ v < 3, (∑ s ∈ range 3, if v ≤ triple_corner (w % 6) s then (fun s => … + if s = 0 then 0 else curve_grade (group_curve (s - 1) (bud_group i✝)) 2) s else 0) = … + bud_power w i✝ v
  --> total : … * twist c x y t (bud_power w i✝) (bud_turns w i✝) = …;  k : ℕ;  hk : k < group_size 1 g
  --> hi : i < group_size 0 g  ⊢ (long)
  simp only [spunCurve_reverse, each, same 0 two_pos i hi, same 1 one_lt_two k hk, prod_range_succ,
    sum_range_succ, prod_range_zero, sum_range_zero]
  ring

/-- **A view is its tree**, but for a factor for each row, and a sign. -/
theorem reorderedTree_eq (fits : view_fits w = 1) : reorderedTree w R φ =
    rowFactor c x y t φ (view_row w 0) * rowFactor c x y t φ (view_row w 1) *
      (((-1) ^ tree_odd (w / 6)) ^ (w % 6 / 3) * exactView c x y t w) := by
  obtain ⟨hangs, buds⟩ := of_flag fits
  --> hangs : ∀ l < pile_length tree_groups (w / 6), group_hangs w (pile_start tree_groups (w / 6) + l) = 1
  --> buds : ∀ i < view_buds w, (fun i g => if group_is_empty g = 1 ∨ pile_start tree_groups (w / 6) ≤ g ∧ g < pile_start tree_groups (w / 6) + pile_length tree_groups (w / 6) ∧ group_bud (w % 2) g = i then 1 else 0) i (bud_group (view_bud w i)) = 1
  choose lt back _ using fun l hl => of_flag (hangs l hl)
  --> lt : ∀ l < pile_length tree_groups (w / 6), group_bud (w % 2) (pile_start tree_groups (w / 6) + l) < view_buds w
  --> back : ∀ l < pile_length tree_groups (w / 6), bud_group (view_bud w (group_bud (w % 2) (pile_start tree_groups (w / 6) + l))) = pile_start tree_groups (w / 6) + l
  simp only [reorderedTree, treeValue, pileSum, exactView, viewValue, viewSum, sum_mul, mul_sum]
  refine sum_of_injOn (group_bud (w % 2) <| pile_start tree_groups (w / 6) + ·)
    (fun l hl k hk eq => ?_) (by simpa [Set.MapsTo]) (fun i hi out => ?_) fun l hl => ?_
  --> l : ℕ;  hl : l ∈ ↑(range (pile_length tree_groups (w / 6)));  k : ℕ
  --> hk : k ∈ ↑(range (pile_length tree_groups (w / 6)))
  --> eq : (fun x => group_bud (w % 2) (pile_start tree_groups (w / 6) + x)) l = (fun x => group_bud (w % 2) (pile_start tree_groups (w / 6) + x)) k
  --> ⊢ l = k
  · simpa [eq, back k (mem_range.1 hk), eq_comm] using back l (mem_range.1 hl)
  --> i : ℕ;  hi : i ∈ range (view_buds w)
  --> out : i ∉ (fun x => group_bud (w % 2) (pile_start tree_groups (w / 6) + x)) '' ↑(range (pile_length tree_groups (w / 6)))
  --> ⊢ … * (… * (groupSum w (fun x1 x2 x3 => ↑(slot_coeff (group_slot (view_run w 0) x1 x2 x3))) (fun x1 x2 => ↑(curve (curveProfile x2) c x1 (side c x1 x y t))) (bud_group (view_bud w i)) * twist c x y t (bud_power w (view_bud w i)) (bud_turns w (view_bud w i)) * ∏ i ∈ range 3, ↑(curve (curveProfile (tree_curve (w / 6) i)) c (triple_corner (w % 6) i) (side c (triple_corner (w % 6) i) x y t)))) = 0
  · obtain empty | ⟨le, lt, eq⟩ := of_flag (buds i (mem_range.1 hi))
    --> empty : group_is_empty (bud_group (view_bud w i)) = 1
    · obtain hw | hw := w.mod_two_eq_zero_or_one <;>
        simp [groupSum, view_run, hw, of_flag empty]
    --> le : pile_start tree_groups (w / 6) ≤ bud_group (view_bud w i)
    --> lt : bud_group (view_bud w i) < pile_start tree_groups (w / 6) + pile_length tree_groups (w / 6)
    --> eq : group_bud (w % 2) (bud_group (view_bud w i)) = i
    · obtain ⟨l, hl⟩ := exists_add_of_le le
      --> l : ℕ;  hl : bud_group (view_bud w i) = pile_start tree_groups (w / 6) + l
      exact (out ⟨l, mem_range.2 (by omega), by rwa [hl] at eq⟩).elim
  --> l : ℕ;  hl : l ∈ range (pile_length tree_groups (w / 6))  ⊢ (long)
  · rw [back l (mem_range.1 hl)]
    exact h.group_eq (hangs l (mem_range.1 hl))

end IsCharted

/-! ## Real and imaginary parts -/

/-- The real variable `r`, given the complex ones. -/
def realRow (u : ℕ → ℂ) (r : ℕ) : ℝ := if r ≤ row_mirror r then (u r).re else -(u r).im

/-- A row and its mirror image share two real variables. -/
theorem eq_realRow {u : ℕ → ℂ} (twice : row_mirror (row_mirror r) = r)
    (mirror : u (row_mirror r) = conj (u r)) :
    u r = ⟨realRow u (row_half r 0), row_sign r 1 * realRow u (row_half r 1)⟩ := by
  obtain h | h | h := lt_trichotomy (row_mirror r) r
  --> h : row_mirror r < r
  · simp [realRow, row_half, row_sign, twice, mirror, h.le, h.not_ge, h.not_gt, h.ne']
  --> h : row_mirror r = r
  · simpa [realRow, row_half, row_sign, h, Complex.ext_iff, self_eq_neg] using mirror
  --> h : r < row_mirror r
  · simp [realRow, row_half, row_sign, twice, mirror, h, h.le, h.not_ge]

/-- The coefficient of the lead `c`, if that of the slab `b` in the order `o` is `V b o`. -/
def leadValue (V : ℕ → ℕ → ℂ) (c : ℕ) : ℝ :=
  lead_sign c * (V (c / 24) (c / 4 % 6) * .I ^ ((lead_half c 0 + lead_half c 1) % 2)).re

namespace ViewFacts

variable (h : ViewFacts) (hj : j < lemma_count) {V : ℕ → ℕ → ℂ} {view : ℕ → ℂ}
include h hj

/-- The feeds of a part are the leads that have its rows, if we ignore those that vanish. -/
theorem partSum_eq {a b : ℕ} (ha : a < lemma_rows j) (hb : b < lemma_rows j)
    (views : ∀ w < 6 * tree_count,
      V (tree_slab (w / 6)) (w % 6) = ((-1) ^ tree_odd (w / 6)) ^ (w % 6 / 3) * view w) :
    partSum (lemma_part j (cube_entry a b)) feed_factor view =
      ∑ c ∈ Ico (24 * lemma_first j) (24 * lemma_first j + 24 * lemma_slabs j),
        letI is v a : ℝ := if lead_row c v = lemma_row j + a then 1 else 0
        (is 0 a * is 1 b + is 1 a * is 0 b) * leadValue V c := by
  choose tree low high rank rows parity using
    fun i hi => of_flag (h.feeds j hj a ha b hb i (mem_range.1 hi))
  --> tree : ∀ i ∈ range (pile_length part_feeds (lemma_part j (cube_entry a b))), feed_source (pile_start part_feeds (lemma_part j (cube_entry a b)) + i) / 24 < tree_count
  --> low : ∀ i ∈ range (pile_length part_feeds (lemma_part j (cube_entry a b))), lemma_first j ≤ feed_lead (pile_start part_feeds (lemma_part j (cube_entry a b)) + i) / 24
  --> high : ∀ i ∈ range (pile_length part_feeds (lemma_part j (cube_entry a b))), feed_lead (pile_start part_feeds (lemma_part j (cube_entry a b)) + i) / 24 < lemma_first j + lemma_slabs j
  --> rank : ∀ i ∈ range (pile_length part_feeds (lemma_part j (cube_entry a b))), lead_rank (feed_lead (pile_start part_feeds (lemma_part j (cube_entry a b)) + i)) = i
  --> parity : ∀ i ∈ range (pile_length part_feeds (lemma_part j (cube_entry a b))), (lead_half (feed_lead (pile_start part_feeds (lemma_part j (cube_entry a b)) + i)) 0 + lead_half (feed_lead (pile_start part_feeds (lemma_part j (cube_entry a b)) + i)) 1) % 2 = part_parity (lemma_part j (cube_entry a b))
  refine sum_of_injOn (feed_lead <| pile_start part_feeds (lemma_part j (cube_entry a b)) + ·)
    (Set.LeftInvOn.injOn rank) (fun i hi => mem_Ico.2 (by grind only [low i hi, high i hi]))
    (fun c hc out => ?_) fun i hi => ?_
  -- A lead that is no feed of this part vanishes, or has other rows.
  --> c : ℕ;  hc : c ∈ Ico (24 * lemma_first j) (24 * lemma_first j + 24 * lemma_slabs j)
  --> out : c ∉ (fun x => feed_lead (pile_start part_feeds (lemma_part j (cube_entry a b)) + x)) '' ↑(range (pile_length part_feeds (lemma_part j (cube_entry a b))))
  --> ⊢ ((fun v a => if lead_row c v = lemma_row j + a then 1 else 0) 0 a * (fun v a => if lead_row c v = lemma_row j + a then 1 else 0) 1 b + (fun v a => if lead_row c v = lemma_row j + a then 1 else 0) 1 a * (fun v a => if lead_row c v = lemma_row j + a then 1 else 0) 0 b) * leadValue V c = 0
  · obtain ⟨i, rfl⟩ := exists_add_of_le (mem_Ico.1 hc).1
    --> i : ℕ
    --> hc : 24 * lemma_first j + i ∈ Ico (24 * lemma_first j) (24 * lemma_first j + 24 * lemma_slabs j)
    --> out : 24 * lemma_first j + i ∉ …
    --> ⊢ ((fun v a => if lead_row (24 * lemma_first j + i) v = lemma_row j + a then 1 else 0) 0 a * (fun v a => if lead_row (24 * lemma_first j + i) v = lemma_row j + a then 1 else 0) 1 b + (fun v a => if lead_row (24 * lemma_first j + i) v = lemma_row j + a then 1 else 0) 1 a * (fun v a => if lead_row (24 * lemma_first j + i) v = lemma_row j + a then 1 else 0) 0 b) * leadValue V (24 * lemma_first j + i) = 0
    obtain ⟨-, zero | fed⟩ := of_flag (h.leads j hj i (by simpa using hc))
    --> zero : lead_sign (24 * lemma_first j + i) = 0
    · simp [leadValue, zero]
    generalize 24 * lemma_first j + i = c at *
    --> hc : c ∈ Ico (24 * lemma_first j) (24 * lemma_first j + 24 * lemma_slabs j)
    --> out : c ∉ (fun x => feed_lead (pile_start part_feeds (lemma_part j (cube_entry a b)) + x)) '' ↑(range (pile_length part_feeds (lemma_part j (cube_entry a b))))
    --> fed : lead_rank c < pile_length part_feeds (lemma_part j (cube_entry (lead_row c 0 - lemma_row j) (lead_row c 1 - lemma_row j))) ∧ feed_lead (pile_start part_feeds (lemma_part j (cube_entry (lead_row c 0 - lemma_row j) (lead_row c 1 - lemma_row j))) + lead_rank c) = c
    --> ⊢ ((fun v a => if lead_row c v = lemma_row j + a then 1 else 0) 0 a * (fun v a => if lead_row c v = lemma_row j + a then 1 else 0) 1 b + (fun v a => if lead_row c v = lemma_row j + a then 1 else 0) 1 a * (fun v a => if lead_row c v = lemma_row j + a then 1 else 0) 0 b) * leadValue V c = 0
    have ne : cube_entry (lead_row c 0 - lemma_row j) (lead_row c 1 - lemma_row j) ≠
      cube_entry a b := fun eq => out ⟨lead_rank c, by simpa [eq] using fed⟩
    clear * - ne
    beta_reduce
    --> ⊢ (((if lead_row c 0 = lemma_row j + a then 1 else 0) * if lead_row c 1 = lemma_row j + b then 1 else 0) + (if lead_row c 1 = lemma_row j + a then 1 else 0) * if lead_row c 0 = lemma_row j + b then 1 else 0) * leadValue V c = 0
    split_ifs <;> simp_all [cube_entry_comm b a]
  -- Each feed has the value of its lead.
  --> i : ℕ;  hi : i ∈ range (pile_length part_feeds (lemma_part j (cube_entry a b)))  ⊢ (long)
  specialize tree i hi; specialize rows i hi; specialize parity i hi
  --> parity : (lead_half (feed_lead (pile_start part_feeds (lemma_part j (cube_entry a b)) + i)) 0 + lead_half (feed_lead (pile_start part_feeds (lemma_part j (cube_entry a b)) + i)) 1) % 2 = part_parity (lemma_part j (cube_entry a b))
  --> rows : lead_row (feed_lead (pile_start part_feeds (lemma_part j (cube_entry a b)) + i)) 0 = lemma_row j + a ∧ lead_row (feed_lead (pile_start part_feeds (lemma_part j (cube_entry a b)) + i)) 1 = lemma_row j + b ∨ lead_row (feed_lead (pile_start part_feeds (lemma_part j (cube_entry a b)) + i)) 0 = lemma_row j + b ∧ lead_row (feed_lead (pile_start part_feeds (lemma_part j (cube_entry a b)) + i)) 1 = lemma_row j + a
  --> tree : feed_source (pile_start part_feeds (lemma_part j (cube_entry a b)) + i) / 24 < tree_count
  --> ⊢ (long)
  generalize pile_start part_feeds _ + i = f at tree rows parity
  --> f : ℕ;  tree : feed_source f / 24 < tree_count
  --> rows : lead_row (feed_lead f) 0 = lemma_row j + a ∧ lead_row (feed_lead f) 1 = lemma_row j + b ∨ lead_row (feed_lead f) 0 = lemma_row j + b ∧ lead_row (feed_lead f) 1 = lemma_row j + a
  --> parity : (lead_half (feed_lead f) 0 + lead_half (feed_lead f) 1) % 2 = part_parity (lemma_part j (cube_entry a b))
  --> ⊢ (long)
  obtain ⟨slab, order, flip, source⟩ : feed_lead f / 24 = tree_slab (feed_source f / 24) ∧
      feed_lead f / 4 % 6 = feed_source f / 4 % 6 ∧
      feed_lead f / 12 % 2 = feed_source f / 4 % 6 / 3 ∧
      feed_source f / 24 = feed_source f / 4 / 6 := by rw [feed_lead]; /-> ⊢ (24 * tree_slab (feed_source f / 24) + feed_source f % 24) / 24 = tree_slab (feed_source f / 24) ∧ (24 * tree_slab (feed_source f / 24) + feed_source f % 24) / 4 % 6 = feed_source f / 4 % 6 ∧ (24 * tree_slab (feed_source f / 24) + feed_source f % 24) / 12 % 2 = feed_source f / 4 % 6 / 3 ∧ … -/ omega
  simp only [leadValue, feed_factor, parity, slab, order, flip, source, ← pow_mul',
    views (feed_source f / 4) (by omega), mul_assoc, show (-1 : ℂ) = (-1 : ℝ) by simp,
    ← Complex.ofReal_pow, Complex.re_ofReal_mul]
  exact congrArg (· * _) (by clear * - rows; /-> ⊢ (if lead_row (feed_lead f) 0 = lead_row (feed_lead f) 1 then 2 else 1) = ((if lead_row (feed_lead f) 0 = lemma_row j + a then 1 else 0) * if lead_row (feed_lead f) 1 = lemma_row j + b then 1 else 0) + (if lead_row (feed_lead f) 1 = lemma_row j + a then 1 else 0) * if lead_row (feed_lead f) 0 = lemma_row j + b then 1 else 0 -/ grind)

/-- The rows of a slab are listed, and so are their images. -/
theorem row_lt {b o : ℕ} (hb : b < lemma_slabs j) (ho : o < 6) : ∀ v < 2,
    slab_row (lemma_first j + b) v < row_count ∧
      row_image (slab_row (lemma_first j + b) v) o < row_count := fun v hv => by
  --> ⊢ slab_row (lemma_first j + b) v < row_count ∧ row_image (slab_row (lemma_first j + b) v) o < row_count
  have fits := (of_flag (h.leads j hj (24 * b + 4 * o) (by omega))).1 v hv
  --> fits : slab_row ((24 * lemma_first j + (24 * b + 4 * o)) / 24) v < row_count ∧ lead_image (24 * lemma_first j + (24 * b + 4 * o)) v < row_count ∧ lemma_row j ≤ lead_row (24 * lemma_first j + (24 * b + 4 * o)) v ∧ lead_row (24 * lemma_first j + (24 * b + 4 * o)) v < lemma_row j + lemma_rows j
  rw [lead_image, show (24 * lemma_first j + (24 * b + 4 * o)) / 24 = lemma_first j + b by omega,
    show (24 * lemma_first j + (24 * b + 4 * o)) / 4 % 6 = o by omega] at fits
  --> fits : slab_row (lemma_first j + b) v < row_count ∧ row_image (slab_row (lemma_first j + b) v) o < row_count ∧ …
  exact ⟨fits.1, fits.2.1⟩

/-- The form of the complex rows `u` is the sum of the leads. -/
theorem sum_leadValue {u : ℕ → ℂ} (mirror : ∀ r < row_count, u (row_mirror r) = conj (u r)) :
    ∑ i ∈ range (24 * lemma_slabs j), (letI c := 24 * lemma_first j + i
      realRow u (lead_row c 0) * realRow u (lead_row c 1) * leadValue V c) =
    ∑ b ∈ range (lemma_slabs j), ∑ o ∈ range 6,
      letI row v := u (row_image (slab_row (lemma_first j + b) v) o)
      (row 0 * row 1 * V (lemma_first j + b) o).re := by
  simp only [sum_range_blocks 24, sum_range_blocks 4 6]
  refine sum_below_congr rfl fun b hb => sum_below_congr rfl fun o ho => ?_
  --> b : ℕ;  hb : b < lemma_slabs j;  o : ℕ;  ho : o < 6
  --> ⊢ ∑ i ∈ range 4, realRow u (lead_row (24 * lemma_first j + (24 * b + (4 * o + i))) 0) * realRow u (lead_row (24 * lemma_first j + (24 * b + (4 * o + i))) 1) * leadValue V (24 * lemma_first j + (24 * b + (4 * o + i))) = (u (row_image (slab_row (lemma_first j + b) 0) o) * u (row_image (slab_row (lemma_first j + b) 1) o) * V (lemma_first j + b) o).re
  have digits (q) (hq : q < 4) : letI c := 24 * lemma_first j + (24 * b + (4 * o + q))
      c / 24 = lemma_first j + b ∧ c / 4 % 6 = o ∧ c % 4 = q ∧
        lead_half c 0 = q % 2 ∧ lead_half c 1 = q / 2 := by
    simp only [lead_half]
    --> ⊢ … ∧ … ∧ … ∧ … / 2 ^ 0 % 2 = q % 2 ∧ … / 2 ^ 1 % 2 = q / 2
    omega
  have parts (v hv) := have lt := (h.row_lt hj hb ho v hv).2
    eq_realRow (h.mirrors _ lt).1 (mirror _ lt)
  --> parts : ∀ v < 2, u (row_image (slab_row (lemma_first j + b) v) o) = { re := realRow u (row_half (row_image (slab_row (lemma_first j + b) v) o) 0), im := row_sign (row_image (slab_row (lemma_first j + b) v) o) 1 * realRow u (row_half (row_image (slab_row (lemma_first j + b) v) o) 1) }
  simp +contextual only [leadValue, lead_row, lead_sign, lead_image, prod_range_succ, digits]
  simp [sum_range_succ, parts, row_sign.eq_1 _ 0]
  ring

/-- **If the real matrix is positive in a chart, then so is the form on that triangle.** -/
theorem form_nonneg (chart : IsCharted c x y t R φ) (pos : IsPositiveAt c x y t j) {U : ℕ → ℂ}
    (mirror : ∀ r < row_count, U (row_mirror r) = conj (U r))
    (trees : ∀ w < 6 * tree_count, V (tree_slab (w / 6)) (w % 6) = reorderedTree w R φ) :
    0 ≤ ∑ b ∈ range (lemma_slabs j), ∑ o ∈ range 6,
      letI row v := U (row_image (slab_row (lemma_first j + b) v) o)
      (row 0 * row 1 * V (lemma_first j + b) o).re := by
  -- Move the rows' factors from the coefficients into the variables.
  let G := rowFactor c x y t φ
  let V' b o := V b o / (G (row_image (slab_row b 0) o) * G (row_image (slab_row b 1) o))
  have ne (r r') : G r * G r' ≠ 0 := by simp [G, chart.rowFactor_ne_zero]
  have leads := h.sum_leadValue hj (V := V') (u := U * G) fun r hr => by
    --> r : ℕ;  hr : r < row_count  ⊢ (U * G) (row_mirror r) = (starRingEnd ℂ) ((U * G) r)
    simp +contextual [mirror r hr, G, rowFactor, decayPhase, h.mirrors r hr, conj_cis]
  --> leads : ∑ i ∈ range (24 * lemma_slabs j), realRow (U * G) (lead_row (24 * lemma_first j + i) 0) * realRow (U * G) (lead_row (24 * lemma_first j + i) 1) * leadValue V' (24 * lemma_first j + i) = ∑ b ∈ range (lemma_slabs j), ∑ o ∈ range 6, ((fun v => (U * G) (row_image (slab_row (lemma_first j + b) v) o)) 0 * (fun v => (U * G) (row_image (slab_row (lemma_first j + b) v) o)) 1 * V' (lemma_first j + b) o).re
  simp only [Pi.mul_apply, mul_mul_mul_comm (U _) (G _), mul_assoc (U _ * U _),
    show ∀ b o, _ * V' b o = _ from fun b o => mul_div_cancel₀ _ (ne _ _)] at leads
  --> leads : … = ∑ i ∈ range (lemma_slabs j), ∑ i_1 ∈ range 6, (U (row_image (slab_row (lemma_first j + i) 0) i_1) * U (row_image (slab_row (lemma_first j + i) 1) i_1) * V (lemma_first j + i) i_1).re
  have parts (a b ha hb) := h.partSum_eq hj (a := a) (b := b) (V := V') ha hb fun w hw =>
    (mul_div_cancel_left₀ _ (ne _ _)).subst <|
      congrArg (· / _) ((trees w hw).trans (chart.reorderedTree_eq (h.views w hw)))
  -- Then the real form counts each lead twice.
  rw [← leads, ← mul_nonneg_iff_of_pos_left two_pos]
  --> ⊢ 0 ≤ 2 * ∑ i ∈ range (24 * lemma_slabs j), realRow (U * G) (lead_row (24 * lemma_first j + i) 0) * realRow (U * G) (lead_row (24 * lemma_first j + i) 1) * leadValue V' (24 * lemma_first j + i)
  generalize realRow (U * G) = X
  --> X : ℕ → ℝ  ⊢ 0 ≤ 2 * ∑ i ∈ range (24 * lemma_slabs j), X … * X … * …
  refine (pos (X <| lemma_row j + ·)).trans_eq ?_
  --> ⊢ ∑ i ∈ range (lemma_rows j), ∑ j_1 ∈ range (lemma_rows j), X (lemma_row j + i) * (fun a b => partSum (lemma_part j (cube_entry a b)) feed_factor (exactView c x y t)) i j_1 * X (lemma_row j + j_1) = …
  simp +contextual only [parts, sum_Ico_eq_sum_range, add_tsub_cancel_left, mul_sum, sum_mul]
  refine sum_comm_cycle.trans (sum_below_congr rfl fun i hi => ?_)
  --> i : ℕ;  hi : i < 24 * lemma_slabs j  ⊢ (long)
  have rows (v) (hv : v < 2) :
      ∃ a < lemma_rows j, lead_row (24 * lemma_first j + i) v = lemma_row j + a := by
    have := (of_flag (h.leads j hj i hi)).1 v hv
    --> this : slab_row ((24 * lemma_first j + i) / 24) v < row_count ∧ lead_image (24 * lemma_first j + i) v < row_count ∧ lemma_row j ≤ lead_row (24 * lemma_first j + i) v ∧ lead_row (24 * lemma_first j + i) v < lemma_row j + lemma_rows j
    exact ⟨lead_row (24 * lemma_first j + i) v - lemma_row j, by omega⟩
  obtain ⟨⟨a, ha, first⟩, b, hb, second⟩ := And.intro (rows 0 two_pos) (rows 1 one_lt_two)
  --> a : ℕ;  ha : a < lemma_rows j;  first : lead_row (24 * lemma_first j + i) 0 = lemma_row j + a;  b : ℕ
  --> hb : b < lemma_rows j;  second : lead_row (24 * lemma_first j + i) 1 = lemma_row j + b  ⊢ (long)
  simp [first, second, mul_add, add_mul, sum_add_distrib, ha, hb]
  --> ⊢ X (lemma_row j + a) * … * X (lemma_row j + b) + X (lemma_row j + b) * leadValue V' (24 * lemma_first j + i) * X (lemma_row j + a) = 2 * (X (lemma_row j + a) * X (lemma_row j + b) * leadValue V' (24 * lemma_first j + i))
  ring

end ViewFacts

end

end Jellium.Triangle

end Triangle.ViewFacts

section Triangle.TreeFacts

/-! # Slabs are trees

A slab holds either a line, whose factors are arms, or tiles, whose factors are profiles. Both kinds
of factor are curves with spins, so we can give both kinds of slab the same shape. -/

open Finset Numerics Real
open scoped ComplexConjugate

namespace Jellium.Triangle

open Calculus
open Crystal (heading)

attribute [local congr] prod_below_congr sum_below_congr

variable {k l n u x : ℕ} {R : ℝ}

/-- An arm of either spin is a curve. -/
theorem arm_eq_spunCurve (is : curve_is_arm k l n = 1) (nonneg : 0 ≤ R) (φ : ℝ) :
    arm (l - 128) n (R • heading φ) = spunCurve k l R φ := by
  obtain ⟨cut, spin, rfl, fits⟩ := of_flag is
  --> cut : curve_cut k ≠ 0;  spin : curve_spin k = arm_spin l 128
  --> is : curve_is_arm k l (curve_source k) = 1
  --> fits : arm_fits (curve_cut k) (curve_spin k) (curve_source k) = 1
  --> ⊢ (arm (↑l - 128) (curve_source k)) (R • heading φ) = spunCurve k l R φ
  have value := arm_eq_value (φ := φ) fits ⟨arctan_nonneg.2 nonneg, arctan_lt_pi_div_two _⟩
  --> value : (arm (↑(curve_spin k)) (curve_source k)) (tan (arctan R) • heading φ) = (armProfile (curve_cut k) (curve_spin k) (curve_source k)).value (arctan R) φ
  rw [tan_arctan, Profile.value, ← amplitude] at value
  --> value : … (R • heading φ) = cis (↑….spin * φ) * ↑(amplitude (armProfile (curve_cut k) (curve_spin k) (curve_source k)) (arctan R))
  rw [spunCurve, show curveProfile k = armProfile (curve_cut k) (curve_spin k) (curve_source k) by
    simp [curveProfile, armProfile, curve_grade, funext_iff, curve_exact, cut],
    show (l - 128 : ℝ) = (l - 128 : ℤ) by simp]
  --> ⊢ … = ↑(amplitude (armProfile (curve_cut k) (curve_spin k) (curve_source k)) (arctan R)) * cis (↑(↑l - 128) * φ)
  obtain eq | eq : (l - 128 : ℤ) = curve_spin k ∨ (l - 128 : ℤ) = -curve_spin k := by
    rw [spin, arm_spin_eq]
    --> ⊢ ↑l - 128 = ↑(↑l - ↑128).natAbs ∨ ↑l - 128 = -↑(↑l - ↑128).natAbs
    omega
  all_goals simp [eq, ← star_arm, value, armProfile, conj_cis, mul_comm]

/-- The factor `2 * p` is the profile `p`, and `2 * p + 1` is its conjugate. -/
theorem profile_eq_spunCurve (h : ProfileFacts) (is : curve_is_factor k l x = 1) (nonneg : 0 ≤ R)
    (φ : ℝ) : conj^[x % 2] (profile (x / 2) (R • heading φ)) = spunCurve k l R φ := by
  obtain ⟨cut, source, lt, spin⟩ := of_flag is
  --> cut : curve_cut k = 0;  source : curve_source k = x / 2;  lt : x / 2 < profile_count
  --> spin : l + profile_grade (x / 2) (1 - x % 2) = 128 + profile_grade (x / 2) (x % 2)
  have value := h.profile_eq lt ⟨arctan_nonneg.2 nonneg, arctan_lt_pi_div_two _⟩ φ
  --> value : (profile (x / 2)) (tan (arctan R) • heading φ) = (storedProfile (x / 2)).value (arctan R) φ
  rw [tan_arctan, Profile.value, ← amplitude] at value
  --> value : (profile (x / 2)) (R • heading φ) = cis (↑(storedProfile (x / 2)).spin * φ) * ↑(amplitude (storedProfile (x / 2)) (arctan R))
  rw [value, spunCurve, show curveProfile k = storedProfile (x / 2) by
    simp [curveProfile, storedProfile, curve_grade, funext_iff, curve_exact, cut, source],
    show (l - 128 : ℝ) = profile_grade (x / 2) (x % 2) - profile_grade (x / 2) (1 - x % 2) by
      rify at spin; linarith, mul_comm]
  --> ⊢ (⇑(starRingEnd ℂ))^[x % 2] (↑(amplitude (storedProfile (x / 2)) (arctan R)) * cis (↑(storedProfile (x / 2)).spin * φ)) = ↑(amplitude (storedProfile (x / 2)) (arctan R)) * cis ((↑(profile_grade (x / 2) (x % 2)) - ↑(profile_grade (x / 2) (1 - x % 2))) * φ)
  obtain eq | eq := x.mod_two_eq_zero_or_one <;> simp [eq, storedProfile, conj_cis, ← neg_mul]

/-- The slab `b` without its rows, on the sides `r`. Its factor `x` is `F x s` on side `s`. -/
noncomputable def slabValue (b : ℕ) (r : ℕ → Point 2) (F : ℕ → ℕ → ℂ) : ℂ :=
  (∏ s ∈ range 3, F (slab_side b s) s) *
    if slab_tiles b = 0 then lineSum (slab_body b) fun l n l' k => arm l n (r 2) * arm l' k (-r 1)
    else ∑ i ∈ range (slab_tiles b), letI tile := slab_body b + i
      scalar_value (tile_scalar tile) * (F (tile_side tile 0) 1 * F (tile_side tile 1) 2)

theorem heading_add_nat_mul_pi (φ : ℝ) (n : ℕ) :
    heading (φ + n * π) = (-1 : ℝ) ^ n • heading φ := by
  ext i
  --> i : Fin 2  ⊢ (heading (φ + ↑n * π)).ofLp i = ((-1) ^ n • heading φ).ofLp i
  fin_cases i <;> simp [heading, cos_add_nat_mul_pi, sin_add_nat_mul_pi]

/-- A slot holds a coefficient of the line, or the scalar of a tile. -/
theorem slot_coeff_eq {i : ℕ} (fits : group_fits u l = 1) :
    letI g := pile_start tree_groups u + l
    letI b := tree_slab u
    k < group_size 1 g → i < group_size 0 g → slot_coeff (group_slot 0 g k i) =
      if slab_tiles b = 0 then (-1) ^ group_spin 0 g * line_coeff (slab_body b) l k i else
        scalar_value (tile_scalar (slab_body b + tree_slots u l + (group_size 0 g * k + i))) := by
  intro hk hi
  --> hk : k < group_size 1 (pile_start tree_groups u + l)
  --> hi : i < group_size 0 (pile_start tree_groups u + l)
  obtain ⟨tree, group, -⟩ := of_flag fits
  --> tree : group_tree (pile_start tree_groups u + l) = u
  --> group : ∀ i < group_size 0 (pile_start tree_groups u + l) * group_size 1 (pile_start tree_groups u + l), slot_group (pile_start group_slots (pile_start tree_groups u + l) + i) = pile_start tree_groups u + l
  specialize group (group_size 0 (pile_start tree_groups u + l) * k + i) (by nlinarith)
  --> group : slot_group (… + (group_size 0 (pile_start tree_groups u + l) * k + i)) = pile_start tree_groups u + l
  simp [slot_coeff, group_slot, group, tree, Nat.mul_add_div hi.pos, Nat.div_eq_of_lt hi,
    Nat.mod_eq_of_lt hi, add_assoc]

/-- **A slab is its tree.** -/
theorem slabValue_eq {r : ℕ → Point 2} {F : ℕ → ℕ → ℂ} {R φ : ℕ → ℝ} (h : ProfileFacts)
    (fits : tree_fits u = 1) (nonneg : ∀ s, 0 ≤ R s) (polar : ∀ s < 3, r s = R s • heading (φ s))
    (given : ∀ x, x / 2 < profile_count → ∀ s, F x s = conj^[x % 2] (profile (x / 2) (r s))) :
    slabValue (tree_slab u) r F = treeValue u R φ := by
  have factor (s) (hs : s < 3) {k l x} (is : curve_is_factor k l x = 1) :
      F x s = spunCurve k l (R s) (φ s) := by
    rw [given x (of_flag is).2.2.1, polar s hs,
      profile_eq_spunCurve h is (nonneg s)]
  obtain ⟨sides, groups, boxes, tiles⟩ := of_flag fits
  --> sides : ∀ s < 3, curve_is_factor (tree_curve u s) (tree_spin u s) (slab_side (tree_slab u) s) = 1
  --> groups : ∀ l < pile_length tree_groups u, group_fits u l = 1
  --> boxes : slab_tiles (tree_slab u) ≠ 0 ∨ line_boxes (slab_body (tree_slab u)) = pile_length tree_groups u
  --> tiles : slab_tiles (tree_slab u) = 0 ∨ slab_tiles (tree_slab u) = tree_slots u (pile_length tree_groups u)
  refine congrArg₂ _ (prod_below_congr rfl fun s hs => factor s hs (sides s hs)) ?_
  --> ⊢ (if slab_tiles (tree_slab u) = 0 then lineSum (slab_body (tree_slab u)) fun l n l' k => (arm l n) (r 2) * (arm l' k) (-r 1) else ∑ i ∈ range (slab_tiles (tree_slab u)), ↑(scalar_value (tile_scalar (slab_body (tree_slab u) + i))) * (F (tile_side (slab_body (tree_slab u) + i) 0) 1 * F (tile_side (slab_body (tree_slab u) + i) 1) 2)) = pileSum tree_groups u (groupValue fun s k l => spunCurve k l (R s) (φ s))
  have kind (l hl) := (of_flag (groups l hl)).2.2
  --> kind : ∀ l < pile_length tree_groups u, (if slab_tiles (tree_slab u) = 0 then group_is_box (pile_start tree_groups u + l) (slab_body (tree_slab u)) l else group_is_tiles (pile_start tree_groups u + l) (slab_body (tree_slab u) + tree_slots u l)) = 1
  simp +contextual only [pileSum, groupValue, slot_coeff_eq, groups]
  split_ifs at kind ⊢ with line
  -- For a line, the groups are the boxes. One arm runs against its side, which gives a sign.
  --> line : slab_tiles (tree_slab u) = 0
  --> kind : ∀ l < pile_length tree_groups u, group_is_box (pile_start tree_groups u + l) (slab_body (tree_slab u)) l = 1
  --> ⊢ (long)
  · refine sum_below_congr (by omega) fun l hl => ?_
    --> l : ℕ;  hl : l < pile_length tree_groups u  ⊢ (long)
    choose spin size arms using of_flag (kind l hl)
    --> spin : ∀ v < 2, group_spin v (pile_start tree_groups u + l) = line_spin (slab_body (tree_slab u)) l (1 - v)
    --> size : ∀ v < 2, group_size v (pile_start tree_groups u + l) = line_size (slab_body (tree_slab u)) l (1 - v)
    --> arms : ∀ v < 2, ∀ n < group_size v (pile_start tree_groups u + l), curve_is_arm (group_curve v (pile_start tree_groups u + l) + n) (group_spin v (pile_start tree_groups u + l)) n = 1
    --> ⊢ (long)
    refine sum_below_congr (size 1 one_lt_two).symm fun k hk =>
      sum_below_congr (size 0 two_pos).symm fun i hi => ?_
    --> k : ℕ;  hk : k < group_size 1 (pile_start tree_groups u + l);  i : ℕ
    --> hi : i < group_size 0 (pile_start tree_groups u + l)  ⊢ (long)
    have back : -r 1 = R 1 • heading (φ 1 + (1 : ℕ) * π) := by
      simp [heading_add_nat_mul_pi, polar, -Nat.cast_one]
    beta_reduce
    rw [← spin 0 two_pos, ← spin 1 one_lt_two, back, polar 2 (by simp),
      arm_eq_spunCurve (arms 0 two_pos i hi) (nonneg 1),
      arm_eq_spunCurve (arms 1 one_lt_two k hk) (nonneg 2), spunCurve_reverse]
    push_cast [Complex.real_smul]
    ring
  -- Otherwise, the groups list the tiles in order.
  --> line : ¬slab_tiles (tree_slab u) = 0;  kind : ∀ l < pile_length tree_groups u, … = 1  ⊢ (long)
  rw [tiles.resolve_left line]
  refine (sum_range_induction _ (fun l => (range (tree_slots u l)).sum _) rfl _ fun l hl => ?_).symm
  --> l : ℕ;  hl : l < pile_length tree_groups u  ⊢ (long)
  rw [tree_slots, sum_range_succ, ← tree_slots, sum_range_add, sum_range_blocks]
  refine congrArg _ (sum_below_congr rfl fun k hk => sum_below_congr rfl fun i hi => ?_)
  --> k : ℕ;  hk : k < group_size 1 (pile_start tree_groups u + l);  i : ℕ
  --> hi : i < group_size 0 (pile_start tree_groups u + l)  ⊢ (long)
  have is := of_flag (kind l hl) k hk i hi
  --> is : ∀ v < 2, curve_is_factor (group_curve v (pile_start tree_groups u + l) + if v = 0 then i else k) (group_spin v (pile_start tree_groups u + l)) (tile_side (slab_body (tree_slab u) + tree_slots u l + (group_size 0 (pile_start tree_groups u + l) * k + i)) v) = 1
  --> ⊢ (long)
  rw [← add_assoc (slab_body _), factor 1 (by simp) (is 0 two_pos),
    factor 2 (by simp) (is 1 one_lt_two)]
  simp

end Jellium.Triangle

end Triangle.TreeFacts

section Triangle.Rectangle

/-! # Arithmetic with rectangles of complex numbers

Unlike discs, rectangles keep a small imaginary part small. The angles of a triangle need that. -/

open Numerics Real Set

namespace Jellium.Triangle

theorem ellipse_axis_eq : ellipse_axis = cosh := funext fun x => (cosh_eq x).symm

/-- The real part of `z` is between `a` and `b`, and its imaginary part between `g` and `h`. -/
structure InRect (z : ℂ) (a b g h : ℝ) : Prop where
  re : z.re ∈ Icc a b
  im : z.im ∈ Icc g h

/-- The checker lists those four numbers. -/
abbrev Encloses (r : ℕ → ℝ) (z : ℂ) : Prop := InRect z (r 0) (r 1) (r 2) (r 3)

variable {z w : ℂ} {a b c d g h k l x y σ : ℝ}

theorem mul_mem_ends (hx : x ∈ Icc a b) (hy : y ∈ Icc c d) :
    x * y ∈ Icc (rect_end a b c d 0) (rect_end a b c d 1) := by
  have ends {y a b : ℝ} (hy : y ∈ Icc a b) (x : ℝ) : x * y ∈ uIcc (x * a) (x * b) :=
    image_const_mul_uIcc x a b ▸ mem_image_of_mem _ (Icc_subset_uIcc hy)
  have first := ends hx y
  --> first : y * x ∈ uIcc (y * a) (y * b)
  simp only [mul_comm y] at first
  --> first : x * y ∈ uIcc (a * y) (b * y)
  exact ⟨(min_le_min (ends hy a).1 (ends hy b).1).trans first.1,
    first.2.trans (max_le_max (ends hy a).2 (ends hy b).2)⟩

theorem sq_le_rect_square (hx : x ∈ Icc a b) : x ^ 2 ≤ rect_square a b :=
  sq_le_sq' (by grind) (by grind)

namespace InRect

theorem one : Encloses rect_one 1 := by constructor <;> simp [rect_one]

variable (hz : InRect z a b g h)
include hz

theorem add (hw : InRect w c d k l) : InRect (z + w) (a + c) (b + d) (g + k) (h + l) :=
  ⟨hz.re.imp (add_le_add · hw.re.1) (add_le_add · hw.re.2),
    hz.im.imp (add_le_add · hw.im.1) (add_le_add · hw.im.2)⟩

theorem neg : InRect (-z) (-b) (-a) (-h) (-g) :=
  ⟨hz.re.symm.imp neg_le_neg neg_le_neg, hz.im.symm.imp neg_le_neg neg_le_neg⟩

theorem sub (hw : InRect w c d k l) : InRect (z - w) (a - d) (b - c) (g - l) (h - k) :=
  hz.add hw.neg

theorem const_sub (c : ℝ) : InRect (c - z) (c - b) (c - a) (-h) (-g) :=
  ⟨hz.re.symm.imp (sub_le_sub_left · c) (sub_le_sub_left · c), by simpa using hz.neg.im⟩

theorem smul (pos : 0 < c) : InRect (c * z) (c * a) (c * b) (c * g) (c * h) :=
  ⟨by simpa [pos] using hz.re, by simpa [pos] using hz.im⟩

theorem mul (hw : InRect w c d k l) : Encloses (rect_times a b g h c d k l) (z * w) :=
  have first := mul_mem_ends hz.im hw.im
  have second := mul_mem_ends hz.im hw.re
  ⟨(mul_mem_ends hz.re hw.re).imp (sub_le_sub · first.2) (sub_le_sub · first.1),
    (mul_mem_ends hz.re hw.im).imp (add_le_add · second.1) (add_le_add · second.2)⟩

theorem ite (p : Prop) [Decidable p] (hw : InRect w c d k l) :
    InRect (ite p z w) (ite p a c) (ite p b d) (ite p g k) (ite p h l) := by
  split <;> assumption

theorem re_pos (pos : 0 < a) : 0 < z.re := pos.trans_le hz.re.1

theorem inv (pos : 0 < a) : Encloses (rect_inverse a b g h) (1 / z) := by
  have least : max 0 (max g (-h)) ^ 2 ≤ z.im ^ 2 := sq_le_sq.2 (by grind [hz.im])
  have most := sq_le_rect_square hz.im
  --> most : z.im ^ 2 ≤ rect_square g h
  obtain ⟨left, right⟩ := hz.re
  --> left : a ≤ z.re;  right : z.re ≤ b
  have := (sq_nonneg _).trans most; have := hz.re_pos pos; have := this.trans_le right
  --> this✝¹ : 0 ≤ rect_square g h;  this✝ : 0 < z.re;  this : 0 < b
  constructor <;> simp only [one_div z, z.inv_re, z.inv_im, z.normSq_apply, ← sq]
  --> ⊢ z.re / (z.re ^ 2 + z.im ^ 2) ∈ Icc (rect_inverse a b g h 0) (rect_inverse a b g h 1)
  · rw [show z.re / _ = 1 / (z.re + z.im ^ 2 / z.re) by field]
    --> ⊢ 1 / (z.re + z.im ^ 2 / z.re) ∈ Icc (rect_inverse a b g h 0) (rect_inverse a b g h 1)
    constructor <;> simp only [rect_inverse, reduceIte, one_ne_zero] <;> gcongr 1 / (?_ + ?_ / ?_)
  --> ⊢ -z.im / (z.re ^ 2 + z.im ^ 2) ∈ Icc (rect_inverse a b g h 2) (rect_inverse a b g h 3)
  · rw [div_eq_mul_one_div]
    --> ⊢ -z.im * (1 / (z.re ^ 2 + z.im ^ 2)) ∈ Icc (rect_inverse a b g h 2) (rect_inverse a b g h 3)
    exact mul_mem_ends hz.neg.im (by constructor <;> gcongr 1 / (?_ ^ 2 + ?_))

theorem sq_norm_le : ‖z‖ ^ 2 ≤ rect_square a b + rect_square g h := by
  grw [← sq_le_rect_square hz.re, ← sq_le_rect_square hz.im, z.sq_norm, z.normSq_apply, sq, sq]

/-- The checker's test that it lies in an ellipse with the foci `c ± d`. -/
theorem within (test : rect_within a b g h c d (ellipse_axis σ) = 1) :
    ∃ w ∈ ellipse σ, z = c + d * w := by
  obtain ⟨wide, lt⟩ := Calculus.of_flag (ellipse_axis_eq ▸ test)
  --> wide : 1 < cosh σ
  --> lt : rect_square (a - c) (b - c) / cosh σ ^ 2 + rect_square g h / (cosh σ ^ 2 - 1) < d ^ 2
  have : 0 < cosh σ ^ 2 - 1 := by nlinarith
  grw [← sq_le_rect_square hz.im,
    ← sq_le_rect_square (hz.re.imp (sub_le_sub_right · c) (sub_le_sub_right · c))] at lt
  --> lt : (z.re - c) ^ 2 / cosh σ ^ 2 + z.im ^ 2 / (cosh σ ^ 2 - 1) < d ^ 2
  have pos := lt.trans_le' (show 0 ≤ _ by positivity)
  --> pos : 0 < d ^ 2
  refine ⟨(z - c) / d, mem_ellipse_of_sq wide ?_, by simp [mul_div_cancel₀, sq_pos_iff.1 pos]⟩
  --> ⊢ ((z - ↑c) / ↑d).re ^ 2 / cosh σ ^ 2 + ((z - ↑c) / ↑d).im ^ 2 / (cosh σ ^ 2 - 1) < 1
  simpa [div_pow, add_div, div_right_comm _ (d ^ 2)] using (div_lt_one pos).2 lt

end InRect

/-- On a short arc, a sum of cosines is nearly linear. -/
theorem sum_cos_mem_Icc {c : ℕ → ℝ} {n : ℕ} (near : |x - y| ≤ h) (short : n * h ≤ 1) (σ : ℝ) :
    letI middle := ∑ k ∈ .range n, c k * cos (k * y + σ)
    letI radius := |∑ k ∈ .range n, c k * k * sin (k * y + σ)| * h +
      ∑ k ∈ .range n, |c k| * (k * h) ^ 2
    ∑ k ∈ .range n, c k * cos (k * x + σ) ∈ Icc (middle - radius) (middle + radius) := by
  have taylor (a : ℝ) {δ : ℝ} (small : |δ| ≤ 1) : |cos (a + δ) - cos a + sin a * δ| ≤ δ ^ 2 := by
    simpa [cos_add, mul_sub, sub_sub, sub_add, add_sub, add_comm (cos a)] using
      (Complex.abs_re_le_norm _).trans <| norm_mul_le_of_le (Complex.norm_exp_ofReal_mul_I a).le <|
        Complex.norm_exp_sub_one_sub_id_le (x := δ * .I) (by simpa)
  grw [← closedBall_eq_Icc, Metric.mem_closedBall, dist_eq,
    ← sub_add_cancel (_ - _) (-(∑ k ∈ .range n, c k * k * sin (k * y + σ)) * (x - y)), abs_add_le,
    abs_mul, abs_neg, near, add_comm, add_le_add_iff_left, neg_mul, sub_neg_eq_add, Finset.sum_mul,
    ← Finset.sum_sub_distrib, ← Finset.sum_add_distrib, Finset.abs_sum_le_sum_abs]
  --> ⊢ ∑ i ∈ Finset.range n, |c i * cos (↑i * x + σ) - c i * cos (↑i * y + σ) + c i * ↑i * sin (↑i * y + σ) * (x - y)| ≤ …
  refine Finset.sum_le_sum fun k hk => ?_
  --> k : ℕ;  hk : k ∈ Finset.range n
  --> ⊢ |c k * cos (↑k * x + σ) - c k * cos (↑k * y + σ) + c k * ↑k * sin (↑k * y + σ) * (x - y)| ≤ |c k| * (↑k * h) ^ 2
  have := (abs_nonneg _).trans near
  --> this : 0 ≤ h
  have le : |k * (x - y)| ≤ k * h := by grw [abs_mul, near, k.abs_cast]
  grw [← le, sq_abs, ← taylor (k * y + σ) (by grw [le, Finset.mem_range_le hk, short]), ← abs_mul]
  --> ⊢ … ≤ |c k * (cos (↑k * y + σ + ↑k * (x - y)) - cos (↑k * y + σ) + sin (↑k * y + σ) * (↑k * (x - y)))|
  exact le_of_eq (by ring_nf)

end Jellium.Triangle

end Triangle.Rectangle

section Triangle.ChartFacts

/-! # Where the sides and angles go, when a coordinate becomes complex

A *patch* is a box in a chart. On it, each side has a *position* in `[-1, 1]`. We let one coordinate
go round the rim of an ellipse, and cut the complex triangles into *zones*. On each, the positions
and the cosines of the angles stay in small ellipses. The checker shows that with rectangles, on
thin slices of the zones. The complex coordinate is `d`, and `d = 3` means that all are real. -/

open Numerics Real Set

namespace Jellium.Triangle

open Calculus (of_flag)

noncomputable section

/-- The assertions about the geometry of patches. -/
structure ChartFacts : Prop where
  boxes : ∀ p < patch_count, ∀ d < 2,
    0 ≤ patch_low p d ∧ patch_low p d < patch_high p d ∧ patch_high p d ≤ 1
  warps : ∀ p < patch_count, patch_warp p 2 0 = 0 ∧
    ∀ d < 3, 4 * |patch_warp p d 0| + 8 * |patch_warp p d 1| ≤ 1
  sides : ∀ p < patch_count, ∀ s < 3, 0 < side_centre p s ∧ 0 < side_radius p s
  depths : 0 < arc_count ∧ 0 < zone_slices ∧ ∀ p < patch_count, ∀ d < 3, 0 < patch_depth p d
  slices : ∀ p < patch_count, ∀ d < 4, ∀ kx < slice_count d 0, ∀ ky < slice_count d 1,
    ∀ kt < slice_count d 2, slices_pass p d kx ky kt = 1

/-- The continuation of `patch_point`. -/
def coordinate (p d : ℕ) (z : ℂ) : ℂ :=
  ∑ k ∈ .range 4, patch_series p d k * (Polynomial.Chebyshev.T ℂ k).eval z

/-- The position of a complex side. -/
def position (p v : ℕ) (ξ : ℂ) : ℂ :=
  (ξ - side_centre p v) / (1 + side_centre p v * ξ) / side_radius p v

/-- The continuation of a base. -/
def complexBase (c v : ℕ) (x y t : ℂ) : ℂ := if IsShort c v then 1 else
  if v = 0 then x else if v = 1 then y else (stretch (ratio c x y) t ^ (2⁻¹ : ℂ))⁻¹

/-- The roots and denominators are analytic at this complex triangle. -/
structure IsRegular (p : ℕ) (x y t : ℂ) : Prop where
  shape : IsRegularShape (ratio (patch_chart p) x y) t
  sides : ∀ v < 3, 0 < (1 + side_centre p v * side (patch_chart p) v x y t).re

/-- Its side, angle and base `v` obey the bounds for a zone. -/
structure InZone (p zone v : ℕ) (x y t : ℂ) : Prop where
  side : ∃ w ∈ ellipse (zone_depth p v zone), position p v (side (patch_chart p) v x y t) =
    pane_centre (zone_pane p v zone) + pane_radius (zone_pane p v zone) * w
  angle : cosine v (ratio (patch_chart p) x y) t ∈ ellipse (zone_depth p (v + 3) zone)
  base : ‖complexBase (patch_chart p) v x y t‖ ≤ |zone_base p v zone|

/-- The value `z` of the coordinate `v` lies in the slice `k`, up to its sign if it is squared. -/
def InSlice (p v arc k : ℕ) (z : ℂ) : Prop :=
  Encloses (slice_power p v arc k) (if patch_chart p + v < 2 then z else z * z)

variable {p d k v : ℕ} {x y t u α : ℝ}

theorem coordinate_ofReal : coordinate p d u = patch_point p d u := by
  simp only [coordinate, Finset.sum_range_succ, patch_series, patch_point, patch_affine]
  by_cases d < 2 <;> simp only [*, reduceIte] <;>
    simp [Polynomial.Chebyshev.T_eq ℂ 3, Polynomial.Chebyshev.T_two] <;> ring

theorem ofReal_ratio (c : ℕ) (x y : ℝ) : (ratio c x y : ℝ) = ratio c (x : ℂ) y := by
  push_cast [ratio, chartMonomial]
  --> ⊢ ((↑x ^ if c < 2 then 1 else 0) * ↑y ^ if c = 0 then 0 else 2) = (↑x ^ if c < 2 then 1 else 0) * ↑y ^ if c = 0 then 0 else 2
  rfl

theorem ofReal_side (c : ℕ) (x y t : ℝ) : (side c v x y t : ℝ) = side c v (x : ℂ) y t := by
  push_cast [side, stretch, ofReal_ratio, chartMonomial, apply_ite Complex.ofReal]
  rfl

theorem ofReal_position : side_position p v u = position p v u := by simp [position, side_position]

theorem analyticAt_side {E : Type*} [NormedAddCommGroup E] [NormedSpace ℂ E] {x y t : E → ℂ} {z : E}
    {c : ℕ} (pos : 0 < (stretch (ratio c (x z) (y z)) (t z)).re) (hx : AnalyticAt ℂ x z)
    (hy : AnalyticAt ℂ y z) (ht : AnalyticAt ℂ t z) :
    AnalyticAt ℂ (fun z => side c v (x z) (y z) (t z)) z := by
  have monomial (a b h k) : AnalyticAt ℂ (fun z => chartMonomial c (x z) (y z) a b h k) z :=
    (hx.pow _).mul (hy.pow _)
  unfold side stretch ratio
  --> ⊢ AnalyticAt ℂ (fun z => (if v = 2 ∧ c = 0 then (if v = 0 then chartMonomial c (x z) (y z) 1 1 2 0 else chartMonomial c (x z) (y z) 0 1 2 2) * (1 + chartMonomial c (x z) (y z) 1 0 0 2 * (1 - t z ^ 2)) else if v = 0 then chartMonomial c (x z) (y z) 1 1 2 0 else chartMonomial c (x z) (y z) 0 1 2 2) / if v = 2 ∧ 0 < c then 1 + chartMonomial c (x z) (y z) 1 0 0 2 * (1 - t z ^ 2) else 1) z
  split_ifs <;> fun_prop (disch := first | exact Complex.ne_zero_of_re_pos pos | exact one_ne_zero)

/-- From `h : f x = 1`, names the inner functions of `f`, and turns `h` into the test that `f` ends
with. Substituting them instead would give a term of exponential size. -/
scoped macro "enter_test " f:ident " at " h:ident : tactic => `(tactic| (
  unfold $f:ident at $h:ident
  extract_lets -underBinder -merge at $h:ident
  replace $h:ident := of_flag $h
  expose_names))

namespace ChartFacts

variable (h : ChartFacts) (hp : p < patch_count)
include h

/-- Each arc of the rim lies in its slice. -/
theorem inSlice_rim (mem : α ∈ arc (slice_count d d) k) :
    InSlice p d 1 k (coordinate p d (rim (patch_depth p d) α)) := by
  suffices plain : Encloses (arc_slice p d k) _ from plain.ite _ (plain.mul plain)
  --> ⊢ Encloses (arc_slice p d k) (coordinate p d (rim (patch_depth p d) α))
  have many : 16 ≤ slice_count d d := by grind [slice_count, cube_whole, h.depths.1]
  have each (f : ℝ → ℝ) := sum_cos_mem_Icc (n := 4) (h := π / slice_count d d) (x := α)
    (y := (2 * k + 1) * (π / slice_count d d))
    (c := fun n => patch_series p d n * f (n * patch_depth p d))
    (by grind [arc]) (by grw [← many, pi_le_four]; /-> f : ℝ → ℝ  ⊢ ↑4 * (4 / ↑16) ≤ 1 -/ norm_num)
  simp only [coordinate, rim, Polynomial.Chebyshev.T_complex_cos]
  --> ⊢ Encloses (arc_slice p d k) (∑ x ∈ Finset.range 4, ↑(patch_series p d x) * Complex.cos (↑↑x * (↑α + ↑(patch_depth p d) * Complex.I)))
  constructor
  --> ⊢ ….re ∈ Icc (arc_slice p d k 0) (arc_slice p d k 1)
  · simpa [arc_slice, cos_parts, ← cosh_eq, mul_comm (cos _), mul_assoc, -neg_add_rev]
      using each cosh 0
  --> ⊢ ….im ∈ Icc (arc_slice p d k 2) (arc_slice p d k 3)
  · simpa [arc_slice, cos_parts, ← sub_eq_add_neg, ← sinh_eq, cos_add_pi_div_two, mul_comm (sin _),
      mul_assoc, -neg_add_rev] using each sinh (π / 2)

include hp

/-! ## The patch itself -/

/-- The warp maps the interval onto itself. -/
theorem image_patch_point (hd : d < 3) :
    patch_point p d '' Icc (-1) 1 = patch_affine p d '' Icc (-1) 1 := by
  unfold patch_point
  --> ⊢ (fun u => patch_affine p d (u - (1 - u ^ 2) * (2 * patch_warp p d 0 + 4 * patch_warp p d 1 * u))) '' Icc (-1) 1 = patch_affine p d '' Icc (-1) 1
  rw [← image_image]
  --> ⊢ patch_affine p d '' (fun u => u - …) '' Icc (-1) 1 = patch_affine p d '' Icc (-1) 1
  refine congrArg _ (subset_antisymm (image_subset_iff.2 fun u hu => ?_) <|
    subset_trans (by simp) (intermediate_value_Icc (by simp) (by fun_prop)))
  --> u : ℝ;  hu : u ∈ Icc (-1) 1
  --> ⊢ u ∈ (fun u => u - (1 - u ^ 2) * (2 * patch_warp p d 0 + 4 * patch_warp p d 1 * u)) ⁻¹' Icc (-1) 1
  have small : |2 * patch_warp p d 0 + 4 * patch_warp p d 1 * u| ≤ 1 / 2 := by
    grw [abs_add_le, abs_mul _ u, abs_le.2 hu]
    --> ⊢ |2 * patch_warp p d 0| + |4 * patch_warp p d 1| * 1 ≤ 1 / 2
    grind [(h.warps p hp).2 d hd]
  obtain ⟨_, _⟩ := abs_le.1 small
  --> left✝ : -(1 / 2) ≤ 2 * patch_warp p d 0 + 4 * patch_warp p d 1 * u
  --> right✝ : 2 * patch_warp p d 0 + 4 * patch_warp p d 1 * u ≤ 1 / 2
  constructor <;> nlinarith [one_sub_sq_nonneg hu, sq_nonneg (1 - u), sq_nonneg (1 + u)]

theorem image_plane (hd : d < 2) :
    patch_point p d '' Icc (-1) 1 = Icc (patch_low p d) (patch_high p d) := by
  simp only [h.image_patch_point hp (Nat.lt_succ_of_lt hd), patch_affine.eq_unfold, ite_eq_left hd]
  --> ⊢ (fun a => (patch_high p d - patch_low p d) / 2 * a + (patch_high p d + patch_low p d) / 2) '' Icc (-1) 1 = …
  rw [image_affine_Icc' (by linarith [h.boxes p hp d hd])]
  --> ⊢ Icc (… * -1 + …) ((patch_high p d - patch_low p d) / 2 * 1 + (patch_high p d + patch_low p d) / 2) = …
  congr 1 <;> ring

theorem image_last : patch_point p 2 '' Icc (-1) 1 = Icc (-1) 1 := by
  simp [h.image_patch_point hp, patch_affine.eq_unfold]

theorem patch_point_mem (d : ℕ) (hx : x ∈ Icc (-1) 1) (hd : d < 2 := by simp) :
    patch_point p d x ∈ Icc 0 1 :=
  have ⟨low, _, high⟩ := h.boxes p hp d hd
  Icc_subset_Icc low high (h.image_plane hp hd ▸ mem_image_of_mem _ hx)

theorem last_mem (ht : t ∈ Icc (-1) 1) : patch_point p 2 t ∈ Icc (-1) 1 :=
  (h.image_last hp).subset (mem_image_of_mem _ ht)

theorem last_eq (t : ℝ) : patch_point p 2 t = t * (1 - (1 - t ^ 2) * (4 * patch_warp p 2 1)) := by
  grind [patch_point, patch_affine, (h.warps p hp).1]

theorem last_nonneg (ht : t ∈ Icc (-1) 1) (pos : 0 ≤ t) : 0 ≤ patch_point p 2 t := by
  have small := (h.warps p hp).2 2 (by simp)
  --> small : 4 * |patch_warp p 2 0| + 8 * |patch_warp p 2 1| ≤ 1
  grw [← abs_nonneg, ← le_abs_self] at small
  --> small : 4 * 0 + 8 * patch_warp p 2 1 ≤ 1
  exact h.last_eq hp t ▸ mul_nonneg pos (by nlinarith [one_sub_sq_nonneg ht])

/-! ## Slices -/

/-- The real slices cover the range of each coordinate. -/
theorem exists_slice (v : ℕ) (hu : u ∈ Icc (-1) 1) (hv : v < 3 := by simp) :
    ∃ k < 3 * zone_slices, InSlice p v 0 k (patch_point p v u) := by
  obtain ⟨x, hx, eq⟩ := (h.image_patch_point hp hv).subset (mem_image_of_mem _ hu)
  --> x : ℝ;  hx : x ∈ Icc (-1) 1;  eq : patch_affine p v x = patch_point p v u
  rw [← eq]
  --> ⊢ ∃ k < 3 * zone_slices, InSlice p v 0 k ↑(patch_affine p v x)
  have pos : 0 < 3 * zone_slices := by simp [h.depths]
  have mono : Monotone (patch_affine p v) := fun a b le => by
    --> a b : ℝ;  le : a ≤ b  ⊢ patch_affine p v a ≤ patch_affine p v b
    unfold patch_affine
    --> ⊢ (if v < 2 then (patch_high p v - patch_low p v) / 2 * a + (patch_high p v + patch_low p v) / 2 else a) ≤ if v < 2 then (patch_high p v - patch_low p v) / 2 * b + (patch_high p v + patch_low p v) / 2 else b
    split_ifs with plane
    --> plane : v < 2
    --> ⊢ (patch_high p v - patch_low p v) / 2 * a + (patch_high p v + patch_low p v) / 2 ≤ (patch_high p v - patch_low p v) / 2 * b + (patch_high p v + patch_low p v) / 2
    exacts [by nlinarith [(h.boxes p hp v plane).2.1], le]
  have cover (x : ℝ) (hx : x ∈ Icc (if v < 2 then -1 else 0) 1) :
      ∃ k < 3 * zone_slices, InSlice p v 0 k (patch_affine p v x) := by
    obtain ⟨k, hk, mem⟩ := exists_mem_Icc_succ (x := -x)
      (fun k => -cos (k * π / cube_whole v (3 * zone_slices))) pos <| by
        --> ⊢ -x ∈ Icc (-cos (↑0 * π / ↑(cube_whole v (3 * zone_slices)))) (-cos (↑(3 * zone_slices) * π / ↑(cube_whole v (3 * zone_slices))))
        generalize 3 * zone_slices = n at pos
        --> n : ℕ;  pos : 0 < n
        --> ⊢ -x ∈ Icc (-cos (↑0 * π / ↑(cube_whole v n))) (-cos (↑n * π / ↑(cube_whole v n)))
        rw [cube_whole, mul_comm 2]
        --> ⊢ -x ∈ Icc (-cos (↑0 * π / ↑(if v < 2 then n else n * 2))) (-cos (↑n * π / ↑(if v < 2 then n else n * 2)))
        split_ifs at hx ⊢ <;> simpa [pos.ne', mul_div_mul_left, neg_le (a := x)] using hx.symm
    --> k : ℕ;  hk : k < 3 * zone_slices
    --> mem : -x ∈ Icc (-cos (↑k * π / ↑(cube_whole v (3 * zone_slices)))) (-cos (↑(k + 1) * π / ↑(cube_whole v (3 * zone_slices))))
    have plain : Encloses (real_slice p v k) (patch_affine p v x) :=
      ⟨⟨mono (by simpa using mem.2), mono (by simpa using mem.1)⟩, le_rfl, le_rfl⟩
    exact ⟨k, hk, plain.ite _ (plain.mul plain)⟩
  obtain plane | rfl := Nat.lt_succ_iff_lt_or_eq.1 hv
  --> plane : v < 2
  · exact cover x (by rwa [ite_eq_left plane])
  --> hv : 2 < 3;  eq : patch_affine p 2 x = patch_point p 2 u;  mono : Monotone (patch_affine p 2)
  --> cover : ∀ x ∈ Icc (if 2 < 2 then -1 else 0) 1, ∃ k < 3 * zone_slices, InSlice p 2 0 k ↑(patch_affine p 2 x)
  --> ⊢ ∃ k < 3 * zone_slices, InSlice p 2 0 k ↑(patch_affine p 2 x)
  · simpa [InSlice, patch_affine, ← Complex.ofReal_mul] using cover |x| (by grind)

/-- The test of three slices holds for all the complex triangles in them. -/
theorem of_slices {kx ky kt : ℕ} {x y t : ℂ} (hd : d < 4)
    (hx : kx < slice_count d 0 ∧ InSlice p 0 (if 0 = d then 1 else 0) kx x)
    (hy : ky < slice_count d 1 ∧ InSlice p 1 (if 1 = d then 1 else 0) ky y)
    (ht : kt < slice_count d 2 ∧ InSlice p 2 (if 2 = d then 1 else 0) kt t) :
    letI own v := if v = 0 then kx else if v = 1 then ky else kt
    IsRegular p x y t ∧ ∀ v < 3,
      (d < 3 ∨ (position p v (side (patch_chart p) v x y t)).re ∈ Icc (-1) 1) ∧
      (d = 3 ∨ InZone p (zone_at d (own ((d + 1) % 3) / zone_slices)
        (own ((d + 2) % 3) / zone_slices) (arc_folded (own d / 12))) v x y t) := by
  have test := h.slices p hp d hd kx hx.1 ky hy.1 kt ht.1
  --> test : slices_pass p d kx ky kt = 1
  enter_test slices_pass at test
  --> chart : ℕ;  own : ℕ → ℕ;  zone : ℕ;  power : ℕ → ℕ → ℝ;  by_power : ℕ → ℝ → ℝ → ℝ → ℝ → ℕ → ℝ
  --> plain : ℕ → ℕ → ℝ;  by_plain : ℕ → ℝ → ℝ → ℝ → ℝ → ℕ → ℝ;  stretch shrink last : ℕ → ℝ
  --> bottom position : ℕ → ℕ → ℝ;  lean : ℕ → ℝ;  factor bend base : ℕ → ℕ → ℝ;  zone_holds : ℕ → ℕ
  --> test : 0 < stretch 0 ∧ 0 < 2 - power 2 1 ∧ 0 < 1 - plain 1 1 + stretch 0 ∧ 0 < factor 0 0 ∧ ∀ v < 3, 0 < bottom v 0 ∧ (d < 3 ∨ -1 ≤ position v 0 ∧ position v 1 ≤ 1) ∧ (d = 3 ∨ zone_holds v = 1)
  obtain ⟨long, first, second, third, test⟩ := test
  --> long : 0 < stretch 0;  first : 0 < 2 - power 2 1;  second : 0 < 1 - plain 1 1 + stretch 0
  --> third : 0 < factor 0 0
  --> test : ∀ v < 3, 0 < bottom v 0 ∧ (d < 3 ∨ -1 ≤ position v 0 ∧ position v 1 ≤ 1) ∧ (d = 3 ∨ zone_holds v = 1)
  replace hx : Encloses (power 0) (if chart + 0 < 2 then x else x * x) := hx.2
  replace hy : Encloses (power 1) (if chart + 1 < 2 then y else y * y) := hy.2
  replace ht : Encloses (power 2) (t ^ 2) := by simpa [InSlice, sq, power, own] using ht.2
  have one := InRect.one
  --> one : Encloses rect_one 1
  obtain ⟨short, hρ, middle⟩ : Encloses (plain 0) (side chart 0 x y t) ∧
      Encloses (plain 1) (ratio chart x y) ∧ Encloses (plain 2) (side chart 1 x y t) := by
    have both := hx.mul hy
    --> both : Encloses (rect_times (power 0 0) (power 0 1) (power 0 2) (power 0 3) (power 1 0) (power 1 1) (power 1 2) (power 1 3)) ((if chart + 0 < 2 then x else x * x) * if chart + 1 < 2 then y else y * y)
    simp only [plain, by_power, Encloses] at hx hy ⊢
    --> hx : InRect (if chart + 0 < 2 then x else x * x) (power 0 0) (power 0 1) (power 0 2) (power 0 3)
    --> hy : InRect (if chart + 1 < 2 then y else y * y) (power 1 0) (power 1 1) (power 1 2) (power 1 3)
    --> ⊢ (long)
    clear * - hx hy both
    clear_value power chart
    obtain _ | _ | c := chart <;> simp_all [side, ratio, chartMonomial, sq]
  have hm : Encloses stretch (Triangle.stretch _ t) := one.add (hρ.mul (ht.const_sub 1))
  --> hm : Encloses stretch (Triangle.stretch (ratio chart x y) t)
  have hshrink : Encloses shrink _ := hm.inv long
  --> hshrink : Encloses shrink (1 / Triangle.stretch (ratio chart x y) t)
  have hlean : Encloses lean _ := (hρ.const_sub 1).mul hshrink
  --> hlean : Encloses lean ((↑1 - ratio chart x y) * (1 / Triangle.stretch (ratio chart x y) t))
  have hfactor (v) : Encloses (factor v) _ :=
    ((one.add hρ).add hm).ite (v = 0) ((hρ.mul (hlean.const_sub 1)).ite (v = 1) (one.add hlean))
  --> hfactor : ∀ (v : ℕ), Encloses (factor v) (if v = 0 then 1 + ratio chart x y + Triangle.stretch (ratio chart x y) t else if v = 1 then ratio chart x y * (↑1 - (↑1 - ratio chart x y) * (1 / Triangle.stretch (ratio chart x y) t)) else 1 + (↑1 - ratio chart x y) * (1 / Triangle.stretch (ratio chart x y) t))
  have hbottom (v) (hv : v < 3) :
      Encloses (bottom v) (1 + side_centre p v * side chart v x y t) := by
    refine one.add (.smul ?_ (h.sides p hp v hv).1)
    --> ⊢ InRect (side chart v x y t) (if v = 2 then by_plain 2 (last 0) (last 1) (last 2) (last 3) 0 else plain (2 * v) 0) (if v = 2 then by_plain 2 (last 0) (last 1) (last 2) (last 3) 1 else plain (2 * v) 1) (if v = 2 then by_plain 2 (last 0) (last 1) (last 2) (last 3) 2 else plain (2 * v) 2) (if v = 2 then by_plain 2 (last 0) (last 1) (last 2) (last 3) 3 else plain (2 * v) 3)
    have hlast : Encloses last _ := hm.ite _ hshrink
    --> hlast : Encloses last (if chart = 0 then Triangle.stretch (ratio chart x y) t else 1 / Triangle.stretch (ratio chart x y) t)
    interval_cases v
    --> hv : 0 < 3
    --> ⊢ InRect (side chart 0 x y t) (if 0 = 2 then … else plain (2 * 0) 0) (if 0 = 2 then … else plain (2 * 0) 1) (if 0 = 2 then … else plain (2 * 0) 2) (if 0 = 2 then … else plain (2 * 0) 3)
    exacts [short, middle, Eq.subst (motive := Encloses _)
      (by cases chart <;> simp [side, div_eq_mul_inv]) (middle.mul hlast)]
  refine ⟨⟨⟨hm.re_pos long, (ht.const_sub 2).re_pos first, ((hρ.const_sub 1).add hm).re_pos second,
    (hfactor 0).re_pos third⟩, fun v hv => (hbottom v hv).re_pos (test v hv).1⟩, fun v hv => ?_⟩
  --> v : ℕ;  hv : v < 3
  --> ⊢ (d < 3 ∨ (Triangle.position p v (side (patch_chart p) v x y t)).re ∈ Icc (-1) 1) ∧ …
  obtain ⟨⟨centre, radius⟩, pos, real, holds⟩ := And.intro (h.sides p hp v hv) (test v hv)
  --> centre : 0 < side_centre p v;  radius : 0 < side_radius p v;  pos : 0 < bottom v 0
  --> real : d < 3 ∨ -1 ≤ position v 0 ∧ position v 1 ≤ 1;  holds : d = 3 ∨ zone_holds v = 1
  have hposition : Encloses (position v) (Triangle.position p v (side chart v x y t)) := by
    have all : Encloses (position v) _ :=
      (one.sub (((hbottom v hv).inv pos).smul (c := 1 + side_centre p v ^ 2) (by positivity))).smul
        (c := 1 / (side_centre p v * side_radius p v)) (by positivity)
    --> all : Encloses (position v) (↑(1 / (side_centre p v * side_radius p v)) * (1 - ↑(1 + side_centre p v ^ 2) * (1 / (1 + ↑(side_centre p v) * side chart v x y t))))
    convert all using 1
    --> ⊢ Triangle.position p v (side chart v x y t) = ↑(1 / (side_centre p v * side_radius p v)) * (1 - ↑(1 + side_centre p v ^ 2) * (1 / (1 + ↑(side_centre p v) * side chart v x y t)))
    have ne := Complex.ne_zero_of_re_pos ((hbottom v hv).re_pos pos)
    --> ne : 1 + ↑(side_centre p v) * side chart v x y t ≠ 0
    push_cast [Triangle.position]
    --> ⊢ (side chart v x y t - ↑(side_centre p v)) / … / ↑(side_radius p v) = 1 / (↑(side_centre p v) * ↑(side_radius p v)) * (1 - (1 + ↑(side_centre p v) ^ 2) * (1 / (1 + ↑(side_centre p v) * side chart v x y t)))
    rw [mul_one_div, one_sub_div ne]
    --> ⊢ … = … * ((1 + … - (1 + ↑(side_centre p v) ^ 2)) / (1 + ↑(side_centre p v) * side chart v x y t))
    field [Complex.ofReal_ne_zero.2 centre.ne']
  refine ⟨real.imp_right fun le => Icc_subset_Icc le.1 le.2 hposition.re,
    holds.imp_right fun holds => ?_⟩
  --> holds : zone_holds v = 1
  --> ⊢ InZone p (zone_at d ((fun v => if v = 0 then kx else if v = 1 then ky else kt) ((d + 1) % 3) / zone_slices) ((fun v => if v = 0 then kx else if v = 1 then ky else kt) ((d + 2) % 3) / zone_slices) (arc_folded ((fun v => if v = 0 then kx else if v = 1 then ky else kt) d / 12))) v x y t
  obtain ⟨placed, turned, sized⟩ := of_flag holds
  --> placed : rect_within (position v 0) (position v 1) (position v 2) (position v 3) (pane_centre (zone_pane p v zone)) (pane_radius (zone_pane p v zone)) (zone_axis p v zone) = 1
  --> turned : rect_within (bend v 0) (bend v 1) (bend v 2) (bend v 3) 2 (-2) (zone_axis p (v + 3) zone) = 1
  --> sized : rect_square (base v 0) (base v 1) + rect_square (base v 2) (base v 3) ≤ zone_base p v zone ^ 4
  have hbase : Encloses (base v) (complexBase chart v x y t ^ 2) := by
    simp only [base, complexBase, IsShort, ite_pow, inv_pow, Complex.cpow_ofNat_inv_pow, one_pow]
    --> ⊢ Encloses (fun i => if chart + min v 1 < 2 then rect_one i else if v < 2 then power v i else shrink i) (if chart + min v 1 < 2 then 1 else if v = 0 then x ^ 2 else if v = 1 then y ^ 2 else (Triangle.stretch (ratio chart x y) t)⁻¹)
    by_cases short : chart + min v 1 < 2 <;> simp only [short, reduceIte]
    --> short : chart + min v 1 < 2  ⊢ Encloses (fun i => rect_one i) 1
    · exact one
    --> short : ¬chart + min v 1 < 2  ⊢ Encloses (fun i => …) (if v = 0 then x ^ 2 else …)
    interval_cases v
    --> hv : 0 < 3;  centre : 0 < side_centre p 0;  radius : 0 < side_radius p 0;  pos : 0 < bottom 0 0
    --> real : d < 3 ∨ -1 ≤ position 0 0 ∧ position 0 1 ≤ 1;  holds✝ : d = 3 ∨ zone_holds 0 = 1
    --> hposition : Encloses (position 0) (Triangle.position p 0 (side chart 0 x y t))
    --> holds : zone_holds 0 = 1
    --> placed : rect_within (position 0 0) (position 0 1) (position 0 2) (position 0 3) (pane_centre (zone_pane p 0 zone)) (pane_radius (zone_pane p 0 zone)) (zone_axis p 0 zone) = 1
    --> turned : rect_within (bend 0 0) (bend 0 1) (bend 0 2) (bend 0 3) 2 (-2) (zone_axis p (0 + 3) zone) = 1
    --> sized : rect_square (base 0 0) (base 0 1) + rect_square (base 0 2) (base 0 3) ≤ zone_base p 0 zone ^ 4
    --> short : ¬chart + min 0 1 < 2
    --> ⊢ Encloses (fun i => if 0 < 2 then power 0 i else shrink i) (if 0 = 0 then x ^ 2 else if 0 = 1 then y ^ 2 else …)
    exacts [by rwa [ite_eq_right (by omega), ← sq] at hx,
      by rwa [ite_eq_right (by omega), ← sq] at hy, by rwa [one_div] at hshrink]
  refine ⟨hposition.within placed, ?_, le_of_pow_le_pow_left₀ four_ne_zero (abs_nonneg _) ?_⟩
  --> ⊢ cosine v (ratio (patch_chart p) x y) t ∈ ellipse (zone_depth p (v + 3) …)
  · obtain ⟨w, mem, eq⟩ := (ht.mul (hfactor v)).within turned
    --> w : ℂ;  mem : w ∈ ellipse (zone_depth p (v + 3) zone)
    --> eq : (t ^ 2 * if v = 0 then 1 + ratio chart x y + Triangle.stretch (ratio chart x y) t else if v = 1 then ratio chart x y * (↑1 - (↑1 - ratio chart x y) * (1 / Triangle.stretch (ratio chart x y) t)) else 1 + (↑1 - ratio chart x y) * (1 / Triangle.stretch (ratio chart x y) t)) = ↑2 + ↑(-2) * w
    rwa [show cosine v (ratio (patch_chart p) x y) t = w from
      congr(1 - $eq / 2).trans (by simp; /-> ⊢ 1 - (2 + -(2 * w)) / 2 = w -/ ring)]
  --> ⊢ ‖complexBase (patch_chart p) v x y t‖ ^ 4 ≤ |zone_base p v …| ^ 4
  · simpa [← pow_mul, Even.pow_abs (n := 4) (by decide)] using hbase.sq_norm_le.trans sized

variable (hx : x ∈ Icc (-1) 1) (hy : y ∈ Icc (-1) 1) (ht : t ∈ Icc (-1) 1)
include hx hy ht

/-- On the patch itself, the position of a side is in `[-1, 1]`, and determines that side. -/
theorem side_position_spec (hv : v < 3) :
    letI ξ := side (patch_chart p) v (patch_point p 0 x) (patch_point p 1 y) (patch_point p 2 t)
    side_position p v ξ ∈ Icc (-1) 1 ∧ side_point p v (side_position p v ξ) = ξ := by
  obtain ⟨⟨-, pos⟩, mem⟩ := h.of_slices hp (Nat.lt_succ_self 3) (h.exists_slice hp 0 hx).choose_spec
    (h.exists_slice hp 1 hy).choose_spec (h.exists_slice hp 2 ht).choose_spec
  --> pos : ∀ v < 3, 0 < (1 + ↑(side_centre p v) * side (patch_chart p) v ↑(patch_point p 0 x) ↑(patch_point p 1 y) ↑(patch_point p 2 t)).re
  refine ⟨by simpa [← ofReal_side, ← ofReal_position] using (mem v hv).1, ?_⟩
  --> ⊢ side_point p v (side_position p v (side (patch_chart p) v (patch_point p 0 x) (patch_point p 1 y) (patch_point p 2 t))) = side (patch_chart p) v (patch_point p 0 x) (patch_point p 1 y) (patch_point p 2 t)
  generalize eq : side _ v _ _ (patch_point p 2 t) = ξ
  --> ξ : ℝ;  eq : side (patch_chart p) v (patch_point p 0 x) (patch_point p 1 y) (patch_point p 2 t) = ξ
  --> ⊢ side_point p v (side_position p v ξ) = ξ
  have : 0 < 1 + side_centre p v * ξ := by simpa [← ofReal_side, eq] using pos v hv
  rw [side_point, side_position, mul_div_cancel₀ _ (h.sides p hp v hv).2.ne',
    show 1 - _ = (1 + side_centre p v ^ 2) / (1 + side_centre p v * ξ) by field]
  --> ⊢ (side_centre p v + (ξ - side_centre p v) / (1 + side_centre p v * ξ)) / ((1 + side_centre p v ^ 2) / (1 + side_centre p v * ξ)) = ξ
  field

/-- **Along each axis, the triangles are regular on an ellipse, and its rim stays in the zones.** -/
theorem exists_zones (hd : d < 3) : letI line v (x : ℝ) z := coordinate p v (if v = d then z else x)
    (∀ v x z, AnalyticAt ℂ (line v x) z) ∧
    (∀ z ∈ ellipse (patch_depth p d), IsRegular p (line 0 x z) (line 1 y z) (line 2 t z)) ∧
    ∃ a < 3, ∃ b < 3, ∀ k < slice_count d d, ∀ α ∈ arc (slice_count d d) k, ∀ v < 3,
      letI z := rim (patch_depth p d) α
      InZone p (zone_at d a b (arc_folded (k / 12))) v (line 0 x z) (line 1 y z) (line 2 t z) := by
  have analytic (v) (x : ℝ) (z) :
      AnalyticAt ℂ (fun z => coordinate p v (if v = d then z else x)) z :=
    Differentiable.analyticAt (by unfold coordinate; split <;> fun_prop) z
  have each (v) {u} (hu : u ∈ Icc (-1 : ℝ) 1) (hv : v < 3 := by simp) : ∃ j, j / zone_slices < 3 ∧
      ∀ k < slice_count d d, ∀ α ∈ arc (slice_count d d) k, letI own := if v = d then k else j
        own < slice_count d v ∧ InSlice p v (if v = d then 1 else 0) own
          (coordinate p v (if v = d then rim (patch_depth p d) α else u)) := by
    obtain ⟨j, lt, mem⟩ := h.exists_slice hp v hu hv
    --> j : ℕ;  lt : j < 3 * zone_slices;  mem : InSlice p v 0 j ↑(patch_point p v u)
    refine ⟨j, Nat.div_lt_of_lt_mul (by omega), fun k hk α hα => ?_⟩
    --> k : ℕ;  hk : k < slice_count d d;  α : ℝ;  hα : α ∈ arc (slice_count d d) k
    split_ifs with eq
    --> eq : v = d  ⊢ k < slice_count d v ∧ InSlice p v 1 k (coordinate p v (rim (patch_depth p d) α))
    exacts [eq.symm ▸ And.intro hk (h.inSlice_rim hα),
      by simp [slice_count, coordinate_ofReal, eq, lt, mem]]
  obtain ⟨⟨kx, ltx, hx⟩, ⟨ky, lty, hy⟩, kt, ltt, ht⟩ :=
    And.intro (each 0 hx) (And.intro (each 1 hy) (each 2 ht))
  --> kx : ℕ;  ltx : kx / zone_slices < 3
  --> hx : ∀ k < slice_count d d, ∀ α ∈ arc (slice_count d d) k, (if 0 = d then k else kx) < slice_count d 0 ∧ InSlice p 0 (if 0 = d then 1 else 0) (if 0 = d then k else kx) (coordinate p 0 (if 0 = d then rim (patch_depth p d) α else ↑x))
  --> ky : ℕ;  lty : ky / zone_slices < 3
  --> hy : ∀ k < slice_count d d, ∀ α ∈ arc (slice_count d d) k, (if 1 = d then k else ky) < slice_count d 1 ∧ InSlice p 1 (if 1 = d then 1 else 0) (if 1 = d then k else ky) (coordinate p 1 (if 1 = d then rim (patch_depth p d) α else ↑y))
  --> kt : ℕ;  ltt : kt / zone_slices < 3
  --> ht : ∀ k < slice_count d d, ∀ α ∈ arc (slice_count d d) k, (if 2 = d then k else kt) < slice_count d 2 ∧ InSlice p 2 (if 2 = d then 1 else 0) (if 2 = d then k else kt) (coordinate p 2 (if 2 = d then rim (patch_depth p d) α else ↑t))
  choose regular zones using fun k hk α hα =>
    h.of_slices hp (Nat.lt_succ_of_lt hd) (hx k hk α hα) (hy k hk α hα) (ht k hk α hα)
  --> regular : ∀ k < slice_count d d, ∀ α ∈ arc (slice_count d d) k, IsRegular p (coordinate p 0 (if 0 = d then rim (patch_depth p d) α else ↑x)) (coordinate p 1 (if 1 = d then rim (patch_depth p d) α else ↑y)) (coordinate p 2 (if 2 = d then rim (patch_depth p d) α else ↑t))
  replace zones (k hk α hα v hv) := (zones k hk α hα v hv).2.resolve_left hd.ne
  refine ⟨analytic, ?_, ?_⟩
  swap
  --> ⊢ ∃ a < 3, ∃ b < 3, ∀ k < slice_count d d, ∀ α ∈ arc (slice_count d d) k, ∀ v < 3, InZone p (zone_at d a b (arc_folded (k / 12))) v ((fun v x z => coordinate p v (if v = d then z else ↑x)) 0 x (rim (patch_depth p d) α)) ((fun v x z => coordinate p v (if v = d then z else ↑x)) 1 y (rim (patch_depth p d) α)) ((fun v x z => coordinate p v (if v = d then z else ↑x)) 2 t (rim (patch_depth p d) α))
  · interval_cases d
    --> hd : 0 < 3
    --> analytic : ∀ (v : ℕ) (x : ℝ) (z : ℂ), AnalyticAt ℂ (fun z => coordinate p v (if v = 0 then z else ↑x)) z
    --> each : ∀ (v : ℕ) {u : ℝ}, u ∈ Icc (-1) 1 → … → ∃ j, j / zone_slices < 3 ∧ ∀ k < slice_count 0 0, ∀ α ∈ arc (slice_count 0 0) k, (if v = 0 then k else j) < slice_count 0 v ∧ InSlice p v (if v = 0 then 1 else 0) (if v = 0 then k else j) (coordinate p v (if v = 0 then rim (patch_depth p 0) α else ↑u))
    --> hx : ∀ k < slice_count 0 0, ∀ α ∈ arc (slice_count 0 0) k, (if 0 = 0 then k else kx) < slice_count 0 0 ∧ InSlice p 0 (if 0 = 0 then 1 else 0) (if 0 = 0 then k else kx) (coordinate p 0 (if 0 = 0 then rim (patch_depth p 0) α else ↑x))
    --> hy : ∀ k < slice_count 0 0, ∀ α ∈ arc (slice_count 0 0) k, (if 1 = 0 then k else ky) < slice_count 0 1 ∧ InSlice p 1 (if 1 = 0 then 1 else 0) (if 1 = 0 then k else ky) (coordinate p 1 (if 1 = 0 then rim (patch_depth p 0) α else ↑y))
    --> ht : ∀ k < slice_count 0 0, ∀ α ∈ arc (slice_count 0 0) k, (if 2 = 0 then k else kt) < slice_count 0 2 ∧ InSlice p 2 (if 2 = 0 then 1 else 0) (if 2 = 0 then k else kt) (coordinate p 2 (if 2 = 0 then rim (patch_depth p 0) α else ↑t))
    --> regular : ∀ k < slice_count 0 0, ∀ α ∈ arc (slice_count 0 0) k, IsRegular p (coordinate p 0 (if 0 = 0 then rim (patch_depth p 0) α else ↑x)) (coordinate p 1 (if 1 = 0 then rim (patch_depth p 0) α else ↑y)) (coordinate p 2 (if 2 = 0 then rim (patch_depth p 0) α else ↑t))
    --> ⊢ ∃ a < 3, ∃ b < 3, ∀ k < slice_count 0 0, ∀ α ∈ arc (slice_count 0 0) k, ∀ v < 3, InZone p (zone_at 0 a b (arc_folded (k / 12))) v ((fun v x z => coordinate p v (if v = 0 then z else ↑x)) 0 x (rim (patch_depth p 0) α)) ((fun v x z => coordinate p v (if v = 0 then z else ↑x)) 1 y (rim (patch_depth p 0) α)) ((fun v x z => coordinate p v (if v = 0 then z else ↑x)) 2 t (rim (patch_depth p 0) α))
    exacts [⟨_, lty, _, ltt, zones⟩, ⟨_, ltt, _, ltx, zones⟩, ⟨_, ltx, _, lty, zones⟩]
  -- By the maximum principle, first the shape and then the sides are regular inside the rim too.
  --> ⊢ ∀ z ∈ ellipse (patch_depth p d), …
  have pos : 0 < slice_count d d := by grind [slice_count, cube_whole, h.depths.1]
  suffices inside : ∀ X Y T : ℂ → ℂ, (∀ z, AnalyticAt ℂ X z) → (∀ z, AnalyticAt ℂ Y z) →
      (∀ z, AnalyticAt ℂ T z) → (∀ k < slice_count d d, ∀ α ∈ arc (slice_count d d) k,
        letI z := rim (patch_depth p d) α; IsRegular p (X z) (Y z) (T z)) →
      ∀ z ∈ ellipse (patch_depth p d), IsRegular p (X z) (Y z) (T z) from
    inside _ _ _ (analytic 0 x) (analytic 1 y) (analytic 2 t) regular
  --> ⊢ ∀ (X Y T : ℂ → ℂ), (∀ (z : ℂ), AnalyticAt ℂ X z) → (∀ (z : ℂ), AnalyticAt ℂ Y z) → (∀ (z : ℂ), AnalyticAt ℂ T z) → (∀ k < slice_count d d, ∀ α ∈ arc (slice_count d d) k, IsRegular p (X (rim (patch_depth p d) α)) (Y (rim (patch_depth p d) α)) (T (rim (patch_depth p d) α))) → ∀ z ∈ ellipse (patch_depth p d), IsRegular p (X z) (Y z) (T z)
  intro X Y T hX hY hT regular
  --> X Y T : ℂ → ℂ;  hX : ∀ (z : ℂ), AnalyticAt ℂ X z;  hY : ∀ (z : ℂ), AnalyticAt ℂ Y z
  --> hT : ∀ (z : ℂ), AnalyticAt ℂ T z
  --> regular : ∀ k < slice_count d d, ∀ α ∈ arc (slice_count d d) k, IsRegular p (X (rim (patch_depth p d) α)) (Y (rim (patch_depth p d) α)) (T (rim (patch_depth p d) α))
  have shape (z) (hz : z ∈ ellipse (patch_depth p d)) :
      IsRegularShape (ratio (patch_chart p) (X z) (Y z)) (T z) := by
    choose _ _ _ _ using fun k hk α hα => (regular k hk α hα).shape
    --> h✝² : ∀ k < slice_count d d, ∀ α ∈ arc (slice_count d d) k, 0 < (stretch (ratio (patch_chart p) (X (rim (patch_depth p d) α)) (Y (rim (patch_depth p d) α))) (T (rim (patch_depth p d) α))).re
    --> h✝¹ : ∀ k < slice_count d d, ∀ α ∈ arc (slice_count d d) k, 0 < (2 - T (rim (patch_depth p d) α) ^ 2).re
    --> h✝ : ∀ k < slice_count d d, ∀ α ∈ arc (slice_count d d) k, 0 < (1 - ratio (patch_chart p) (X (rim (patch_depth p d) α)) (Y (rim (patch_depth p d) α)) + stretch (ratio (patch_chart p) (X (rim (patch_depth p d) α)) (Y (rim (patch_depth p d) α))) (T (rim (patch_depth p d) α))).re
    --> a✝ : ∀ k < slice_count d d, ∀ α ∈ arc (slice_count d d) k, 0 < (1 + ratio (patch_chart p) (X (rim (patch_depth p d) α)) (Y (rim (patch_depth p d) α)) + stretch (ratio (patch_chart p) (X (rim (patch_depth p d) α)) (Y (rim (patch_depth p d) α))) (T (rim (patch_depth p d) α))).re
    and_intros <;> revert z <;> refine re_pos_of_arcs pos ‹_› fun z _ => ?_ <;>
      simp -failIfUnchanged only [stretch, ratio, chartMonomial] <;> fun_prop
  exact fun z hz => ⟨shape z hz, fun v hv => re_pos_of_arcs
    (g := fun z => 1 + side_centre p v * side (patch_chart p) v (X z) (Y z) (T z)) pos
    (regular · · · · |>.sides v hv) (fun z hz => analyticAt_const.add <| analyticAt_const.mul <|
      analyticAt_side (shape z hz).1 (hX z) (hY z) (hT z)) z hz⟩

end ChartFacts

end

end Jellium.Triangle

end Triangle.ChartFacts

section Triangle.SheafFacts

/-! # The size of one term on an ellipse

An *ear* is a term of a view without its weight, and so a product of five curves and a twist. Their
continuations are largest at different places. So we bound each of them on each zone, and take the
mean of the products. That is affordable since many terms have the same ear. -/

open Finset Numerics Real
open Polynomial.Chebyshev (T)

namespace Jellium.Triangle

open Calculus

attribute [local congr] sum_below_congr
attribute [fun_prop] analyticAt_fst analyticAt_snd

noncomputable section

variable {b d i j k m n p s w : ℕ} {x y t : ℝ} {f f' : ℝ → ℝ → ℝ → ℝ} {A B C M M' : ℕ → ℝ}

/-- The recurrence of `pane_series` is that of Chebyshev's polynomials. -/
theorem eval_pane (hk : k < m) (z : ℂ) : (T ℂ k).eval (pane_centre n + pane_radius n * z) =
    ∑ j ∈ range m, pane_series n k j * (T ℂ j).eval z := by
  have zero {k j} (lt : k < j) : pane_series n k j = 0 := by rw [pane_series, ite_eq_left lt]
  have times (a : ℕ → ℂ) (m : ℕ) : ∑ j ∈ range (m + 2),
      (a (j + 1) + (if j < 2 then 2 * j else 1 : ℕ) * a (j - 1) - 2 * z * a j) * (T ℂ j).eval z =
        a (m + 2) * (T ℂ (m + 1)).eval z - a (m + 1) * (T ℂ (m + 2)).eval z := by
    induction m with rw [sum_range_succ]
    --> hk : k < m
    --> ⊢ ∑ x ∈ range 1, (a (x + 1) + ↑(if x < 2 then 2 * x else 1) * a (x - 1) - 2 * z * a x) * Polynomial.eval z (T ℂ ↑x) + (a (1 + 1) + ↑(if 1 < 2 then 2 * 1 else 1) * a (1 - 1) - 2 * z * a 1) * Polynomial.eval z (T ℂ ↑1) = a (0 + 2) * Polynomial.eval z (T ℂ (↑0 + 1)) - a (0 + 1) * Polynomial.eval z (T ℂ (↑0 + 2))
    | zero => simp [Polynomial.Chebyshev.T_two]; /-> ⊢ a 1 - 2 * z * a 0 + (a 2 + 2 * a 0 - 2 * z * a 1) * z = a 2 * z - a 1 * (2 * z ^ 2 - 1) -/ ring
    --> ih : ∑ j ∈ range (m + 2), (a (j + 1) + ↑(if j < 2 then 2 * j else 1) * a (j - 1) - 2 * z * a j) * Polynomial.eval z (T ℂ ↑j) = a (m + 2) * Polynomial.eval z (T ℂ (↑m + 1)) - a (m + 1) * Polynomial.eval z (T ℂ (↑m + 2))
    --> ⊢ ∑ x ∈ range (m + 2), (a (x + 1) + ↑(if x < 2 then 2 * x else 1) * a (x - 1) - 2 * z * a x) * Polynomial.eval z (T ℂ ↑x) + (a (m + 2 + 1) + ↑(if m + 2 < 2 then 2 * (m + 2) else 1) * a (m + 2 - 1) - 2 * z * a (m + 2)) * Polynomial.eval z (T ℂ ↑(m + 2)) = a (m + 1 + 2) * Polynomial.eval z (T ℂ (↑(m + 1) + 1)) - a (m + 1 + 1) * Polynomial.eval z (T ℂ (↑(m + 1) + 2))
    | succ m ih => rw [ih]; simp [add_assoc (m : ℤ) 1 1]; ring
  induction k using Nat.twoStepInduction with
  | zero | one =>
    rw [eventually_constant_sum (fun j hj => by simp [zero (Nat.lt_of_succ_le hj)]) hk]
    simp [sum_range_succ, pane_series.eq_1 n 0 0, pane_series.eq_1 n 1 0, pane_series.eq_1 n 1 1]
  | more k first second =>
    --> first : k < m → Polynomial.eval (↑(pane_centre n) + ↑(pane_radius n) * z) (T ℂ ↑k) = ∑ j ∈ range m, ↑(pane_series n k j) * Polynomial.eval z (T ℂ ↑j)
    --> second : k + 1 < m → Polynomial.eval (↑(pane_centre n) + ↑(pane_radius n) * z) (T ℂ ↑(k + 1)) = ∑ j ∈ range m, ↑(pane_series n (k + 1) j) * Polynomial.eval z (T ℂ ↑j)
    --> hk : k + 2 < m
    --> ⊢ Polynomial.eval … (T ℂ ↑(k + 2)) = ∑ j ∈ range m, ↑(pane_series n (k + 2) j) * Polynomial.eval z (T ℂ ↑j)
    obtain ⟨m, rfl⟩ : ∃ l, m = l + 2 := ⟨m - 2, by omega⟩
    --> ⊢ … = ∑ j ∈ range (m + 2), …
    have step := congr(pane_radius n * $(times (pane_series n (k + 1) ·) m))
    --> step : ↑(pane_radius n) * ∑ j ∈ range (m + 2), (↑(pane_series n (k + 1) (j + 1)) + ↑(if j < 2 then 2 * j else 1) * ↑(pane_series n (k + 1) (j - 1)) - 2 * z * ↑(pane_series n (k + 1) j)) * Polynomial.eval z (T ℂ ↑j) = ↑(pane_radius n) * (↑(pane_series n (k + 1) (m + 2)) * Polynomial.eval z (T ℂ (↑m + 1)) - ↑(pane_series n (k + 1) (m + 1)) * Polynomial.eval z (T ℂ (↑m + 2)))
    simp (disch := omega) only [zero, Complex.ofReal_zero, zero_mul, sub_self, mul_zero] at step
    --> step : ↑(pane_radius n) * ∑ j ∈ range (m + 2), (↑(pane_series n (k + 1) (j + 1)) + ↑(if j < 2 then 2 * j else 1) * ↑(pane_series n (k + 1) (j - 1)) - 2 * z * ↑(pane_series n (k + 1) j)) * Polynomial.eval z (T ℂ ↑j) = 0
    push_cast at second
    --> second : k + 1 < m + 2 → Polynomial.eval … (T ℂ (↑k + 1)) = …
    rw [← add_zero (Polynomial.eval ..), ← step, Nat.cast_add, Nat.cast_two,
      Polynomial.Chebyshev.T_add_two, Polynomial.eval_sub, Polynomial.eval_mul, first (by omega),
      second (by omega), mul_sum, mul_sum, ← sum_sub_distrib, ← sum_add_distrib]
    --> ⊢ ∑ x ∈ range (m + 2), (Polynomial.eval … (2 * Polynomial.X) * (↑(pane_series n (k + 1) x) * Polynomial.eval z (T ℂ ↑x)) - ↑(pane_series n k x) * Polynomial.eval z (T ℂ ↑x) + ↑(pane_radius n) * ((↑(pane_series n (k + 1) (x + 1)) + ↑(if x < 2 then 2 * x else 1) * ↑(pane_series n (k + 1) (x - 1)) - 2 * z * ↑(pane_series n (k + 1) x)) * Polynomial.eval z (T ℂ ↑x))) = …
    refine sum_congr rfl fun j _ => ?_
    --> j : ℕ;  x✝ : j ∈ range (m + 2)
    --> ⊢ … * (↑(pane_series n (k + 1) j) * Polynomial.eval z (T ℂ ↑j)) - ↑(pane_series n k j) * Polynomial.eval z (T ℂ ↑j) + ↑(pane_radius n) * ((↑(pane_series n (k + 1) (j + 1)) + ↑(if j < 2 then 2 * j else 1) * ↑(pane_series n (k + 1) (j - 1)) - 2 * z * ↑(pane_series n (k + 1) j)) * Polynomial.eval z (T ℂ ↑j)) = …
    by_cases lt : k + 2 < j
    --> lt : k + 2 < j
    · simp (disch := omega) [zero]
    --> lt : ¬k + 2 < j
    · rw [pane_series.eq_1 n (k + 2)]
      --> ⊢ … = ↑(if k + 2 < j then 0 else if k + 2 = 0 then 1 else if k + 2 = 1 then if j = 0 then pane_centre n else pane_radius n else 2 * pane_centre n * pane_series n (k + 2 - 1) j - pane_series n (k + 2 - 2) j + pane_radius n * (pane_series n (k + 2 - 1) (j + 1) + ↑(if j < 2 then 2 * j else 1) * pane_series n (k + 2 - 1) (j - 1))) * Polynomial.eval z (T ℂ ↑j)
      simp [lt, -Nat.cast_ite]
      ring

/-- `f` continues from the cube of the patch `p` to its regular complex triangles, and on each zone
is at most `M zone`. -/
def Extends (p : ℕ) (f : ℝ → ℝ → ℝ → ℝ) (M : ℕ → ℝ) : Prop := ∃ G : ℂ × ℂ × ℂ → ℂ,
  (∀ x ∈ Set.Icc (-1) 1, ∀ y ∈ Set.Icc (-1) 1, ∀ t ∈ Set.Icc (-1) 1,
    G (patch_point p 0 x, patch_point p 1 y, patch_point p 2 t) = f x y t) ∧
  ∀ z, IsRegular p z.1 z.2.1 z.2.2 →
    AnalyticAt ℂ G z ∧ ∀ zone, (∀ v < 3, InZone p zone v z.1 z.2.1 z.2.2) → ‖G z‖ ≤ M zone

theorem Extends.mul (h : Extends p f M) (h' : Extends p f' M') :
    Extends p (fun x y t => f x y t * f' x y t) fun zone => M zone * M' zone := by
  obtain ⟨⟨G, real, hG⟩, G', real', hG'⟩ := And.intro h h'
  --> G : ℂ × ℂ × ℂ → ℂ
  --> real : ∀ x ∈ Set.Icc (-1) 1, ∀ y ∈ Set.Icc (-1) 1, ∀ t ∈ Set.Icc (-1) 1, G (↑(patch_point p 0 x), ↑(patch_point p 1 y), ↑(patch_point p 2 t)) = ↑(f x y t)
  --> hG : ∀ (z : ℂ × ℂ × ℂ), IsRegular p z.1 z.2.1 z.2.2 → AnalyticAt ℂ G z ∧ ∀ (zone : ℕ), (∀ v < 3, InZone p zone v z.1 z.2.1 z.2.2) → ‖G z‖ ≤ M zone
  --> G' : ℂ × ℂ × ℂ → ℂ
  --> real' : ∀ x ∈ Set.Icc (-1) 1, ∀ y ∈ Set.Icc (-1) 1, ∀ t ∈ Set.Icc (-1) 1, G' (↑(patch_point p 0 x), ↑(patch_point p 1 y), ↑(patch_point p 2 t)) = ↑(f' x y t)
  --> hG' : ∀ (z : ℂ × ℂ × ℂ), IsRegular p z.1 z.2.1 z.2.2 → AnalyticAt ℂ G' z ∧ ∀ (zone : ℕ), (∀ v < 3, InZone p zone v z.1 z.2.1 z.2.2) → ‖G' z‖ ≤ M' zone
  exact ⟨G * G', fun x hx y hy t ht => by simp [real x hx y hy t ht, real' x hx y hy t ht],
    fun z hz => ⟨(hG z hz).1.mul (hG' z hz).1, fun zone mem =>
      norm_mul_le_of_le ((hG z hz).2 zone mem) ((hG' z hz).2 zone mem)⟩⟩

theorem Extends.prod {f : ℕ → ℝ → ℝ → ℝ → ℝ} {M : ℕ → ℕ → ℝ} (h : ∀ i < n, Extends p (f i) (M i)) :
    Extends p (fun x y t => ∏ i ∈ range n, f i x y t) fun zone => ∏ i ∈ range n, M i zone := by
  induction n with
  --> h : ∀ i < 0, Extends p (f i) (M i)
  --> ⊢ Extends p (fun x y t => ∏ i ∈ range 0, f i x y t) fun zone => ∏ i ∈ range 0, M i zone
  | zero => exact ⟨1, by simp, fun _ _ => ⟨analyticAt_const, by simp⟩⟩
  --> ih : (∀ i < n, Extends p (f i) (M i)) → Extends p (fun x y t => ∏ i ∈ range n, f i x y t) fun zone => ∏ i ∈ range n, M i zone
  --> h : ∀ i < n + 1, Extends p (f i) (M i)
  --> ⊢ Extends p (fun x y t => ∏ i ∈ range (n + 1), f i x y t) fun zone => ∏ i ∈ range (n + 1), M i zone
  | succ n ih => simpa only [prod_range_succ] using (ih (by grind)).mul (h n n.lt_succ_self)

/-- The unit in which the checker counts a bound, on the zones of axis `d`. -/
def grain (M : ℕ → ℝ) (d : ℕ) : ℝ := grain_size (∑ k ∈ range grain_zones, |M (grain_zones * d + k)|)

/-- The bound in that unit, rounded up. -/
def grains (M : ℕ → ℝ) (zone : ℕ) : ℕ := grain_count (M zone) (grain M (zone / grain_zones))

theorem grain_pos (M : ℕ → ℝ) (d : ℕ) : 0 < grain M d := by
  unfold grain grain_size
  --> ⊢ 0 < (∑ k ∈ range grain_zones, |M (grain_zones * d + k)| + 1e-200) / 2097152
  positivity

theorem abs_le_grains {a b arc : ℕ} (ha : a < 3) (hb : b < 3) (lt : arc < arc_count) (M : ℕ → ℝ) :
    |M (zone_at d a b arc)| ≤ grain M d * grains M (zone_at d a b arc) := by
  obtain ⟨k, hk, eq⟩ : ∃ k < grain_zones, zone_at d a b arc = grain_zones * d + k :=
    ⟨zone_at 0 a b arc, by rw [zone_at, grain_zones]; nlinarith, by grind [zone_at, grain_zones]⟩
  rw [eq, grains, (digit_eq hk d).1, grain_count, ← div_le_iff₀' (grain_pos M d), Nat.cast_succ]
  --> ⊢ |M (grain_zones * d + k)| / grain M d ≤ ↑(fixed_search (|M (grain_zones * d + k)| / grain M d + 0.4142135623) 0 1048576) + 1
  refine (fixed_search_spec 21 0).2.2 _ (by norm_num) ?_
  --> ⊢ |M (grain_zones * d + k)| / grain M d ≤ ↑(0 + 2 ^ 21)
  grw [div_le_iff₀ (grain_pos M d), grain, grain_size,
    ← single_le_sum (fun _ _ => abs_nonneg _) (mem_range.2 hk)]
  --> ⊢ |M (grain_zones * d + k)| ≤ ↑(0 + 2 ^ 21) * ((|M (grain_zones * d + k)| + 1e-200) / 2097152)
  push_cast
  --> ⊢ |M (grain_zones * d + k)| ≤ 2097152 * ((|M (grain_zones * d + k)| + 1e-200) / 2097152)
  linarith

/-- A bound on the nine means of a product around the ellipse of axis `d`. -/
def zoneMean (d : ℕ) (A B C : ℕ → ℝ) : ℝ :=
  letI total a b := ∑ arc ∈ range arc_count, letI zone := zone_at d a b 0 + arc
    grains A zone * grains B zone * grains C zone
  letI most a := max (max (total a 0) (total a 1)) (total a 2)
  grain A d * grain B d * grain C d * (max (max (most 0) (most 1)) (most 2) : ℕ) / arc_count

theorem le_zoneMean {a b : ℕ} (ha : a < 3) (hb : b < 3) (A B C : ℕ → ℝ) :
    (∑ j ∈ range arc_count, (A * B * C) (zone_at d a b j)) / arc_count ≤ zoneMean d A B C := by
  have := grain_pos A d; have := grain_pos B d; have := grain_pos C d
  --> this✝¹ : 0 < grain A d;  this✝ : 0 < grain B d;  this : 0 < grain C d
  rw [zoneMean]
  gcongr
  trans grain A d * grain B d * grain C d *
    (∑ j ∈ range arc_count, (grains A * grains B * grains C) (zone_at d a b j) : ℕ)
  --> ⊢ ∑ j ∈ range arc_count, (A * B * C) (zone_at d a b j) ≤ grain A d * grain B d * grain C d * ↑(∑ j ∈ range arc_count, (grains A * grains B * grains C) (zone_at d a b j))
  · push_cast [mul_sum, Pi.mul_apply]
    --> ⊢ ∑ i ∈ range arc_count, A (zone_at d a b i) * B (zone_at d a b i) * C (zone_at d a b i) ≤ ∑ i ∈ range arc_count, grain A d * grain B d * grain C d * (↑(grains A (zone_at d a b i)) * ↑(grains B (zone_at d a b i)) * ↑(grains C (zone_at d a b i)))
    refine sum_le_sum fun j hj => (le_abs_self _).trans ?_
    --> j : ℕ;  hj : j ∈ range arc_count
    --> ⊢ |A (zone_at d a b j) * B (zone_at d a b j) * C (zone_at d a b j)| ≤ grain A d * grain B d * grain C d * (↑(grains A (zone_at d a b j)) * ↑(grains B (zone_at d a b j)) * ↑(grains C (zone_at d a b j)))
    have le := abs_le_grains (d := d) ha hb (mem_range.1 hj)
    --> le : ∀ (M : ℕ → ℝ), |M (zone_at d a b j)| ≤ grain M d * ↑(grains M (zone_at d a b j))
    grw [abs_mul, abs_mul, le A, le B, le C]
    --> ⊢ grain A d * ↑(grains A (zone_at d a b j)) * (grain B d * ↑(grains B (zone_at d a b j))) * (grain C d * ↑(grains C (zone_at d a b j))) ≤ …
    linarith
  · gcongr
    interval_cases a <;> interval_cases b <;> simp [zone_at]

/-- The side `s` of the patch `p`, at a point of the cube `[-1, 1]³`. -/
def patchSide (p s : ℕ) (x y t : ℝ) : ℝ :=
  side (patch_chart p) s (patch_point p 0 x) (patch_point p 1 y) (patch_point p 2 t)

/-- A bound on a Chebyshev series in the position of that side, from its series on a pane. -/
def seriesSize (p s n : ℕ) (c : ℕ → ℝ) (zone : ℕ) : ℝ := ∑ j ∈ range n,
  (if j < n then |∑ k ∈ range n, c k * pane_series (zone_pane p s zone) k j| else 0) *
    ellipse_axis (j * zone_depth p s zone)

namespace ChartFacts

variable (h : ChartFacts) (hp : p < patch_count)
include h hp

theorem extends_chebSum (hs : s < 3) (n : ℕ) (c : ℕ → ℝ) :
    Extends p (fun x y t => chebSum n c (side_position p s (patchSide p s x y t)))
      (seriesSize p s n c) := by
  refine ⟨(fun u => ∑ k ∈ range n, c k * (T ℂ k).eval u) ∘ fun z =>
    position p s (side (patch_chart p) s z.1 z.2.1 z.2.2), fun x hx y hy t ht => ?_,
    fun z hz => ⟨(Differentiable.analyticAt (by fun_prop) _).comp ?_, fun zone mem => ?_⟩⟩
  --> x : ℝ;  hx : x ∈ Set.Icc (-1) 1;  y : ℝ;  hy : y ∈ Set.Icc (-1) 1;  t : ℝ;  ht : t ∈ Set.Icc (-1) 1
  --> ⊢ ((fun u => ∑ k ∈ range n, ↑(c k) * Polynomial.eval u (T ℂ ↑k)) ∘ fun z => position p s (side (patch_chart p) s z.1 z.2.1 z.2.2)) (↑(patch_point p 0 x), ↑(patch_point p 1 y), ↑(patch_point p 2 t)) = ↑(… x y t)
  · obtain ⟨mem, -⟩ := h.side_position_spec hp hx hy ht hs
    --> mem : side_position p s (side (patch_chart p) s (patch_point p 0 x) (patch_point p 1 y) (patch_point p 2 t)) ∈ Set.Icc (-1) 1
    rw [Function.comp, ← ofReal_side, ← ofReal_position, ← cos_arccos mem.1 mem.2]
    --> ⊢ ∑ k ∈ range n, ↑(c k) * Polynomial.eval (↑(cos (arccos (side_position p s (side (patch_chart p) s (patch_point p 0 x) (patch_point p 1 y) (patch_point p 2 t)))))) (T ℂ ↑k) = …
    simp [chebSum, patchSide]
  --> z : ℂ × ℂ × ℂ;  hz : IsRegular p z.1 z.2.1 z.2.2
  --> ⊢ AnalyticAt ℂ (fun z => position p s (side (patch_chart p) s z.1 z.2.1 z.2.2)) z
  · have side : AnalyticAt ℂ (fun z => side (patch_chart p) s z.1 z.2.1 z.2.2) z :=
      analyticAt_side hz.shape.1 (by fun_prop) (by fun_prop) (by fun_prop)
    --> ⊢ AnalyticAt ℂ (fun z => position p s (Triangle.side (patch_chart p) s z.1 z.2.1 z.2.2)) z
    exact ((side.sub analyticAt_const).div (analyticAt_const.add (analyticAt_const.mul side))
      (Complex.ne_zero_of_re_pos (hz.sides s hs))).div_const
  --> z : ℂ × ℂ × ℂ;  hz : IsRegular p z.1 z.2.1 z.2.2;  zone : ℕ
  --> mem : ∀ v < 3, InZone p zone v z.1 z.2.1 z.2.2
  --> ⊢ ‖((fun u => ∑ k ∈ range n, ↑(c k) * Polynomial.eval u (T ℂ ↑k)) ∘ fun z => position p s (side (patch_chart p) s z.1 z.2.1 z.2.2)) z‖ ≤ seriesSize p s n c zone
  obtain ⟨u, hu, eq⟩ := (mem s hs).side
  --> u : ℂ;  hu : u ∈ ellipse (zone_depth p s zone)
  --> eq : position p s (side (patch_chart p) s z.1 z.2.1 z.2.2) = ↑(pane_centre (zone_pane p s zone)) + ↑(pane_radius (zone_pane p s zone)) * u
  simp +contextual only [Function.comp, eq, eval_pane (m := n), mul_sum, ← mul_assoc, seriesSize,
    ite_true, ellipse_axis_eq]
  --> ⊢ ‖∑ i ∈ range n, ∑ i_1 ∈ range n, ↑(c i) * ↑(pane_series (zone_pane p s zone) i i_1) * Polynomial.eval u (T ℂ ↑i_1)‖ ≤ ∑ i ∈ range n, |∑ k ∈ range n, c k * pane_series (zone_pane p s zone) k i| * cosh (↑i * zone_depth p s zone)
  rw [sum_comm]
  --> ⊢ ‖∑ y ∈ range n, ∑ x ∈ range n, ↑(c x) * ↑(pane_series (zone_pane p s zone) x y) * Polynomial.eval u (T ℂ ↑y)‖ ≤ …
  refine norm_sum_le_of_le _ fun j _ => ?_
  --> j : ℕ;  x✝ : j ∈ range n
  --> ⊢ ‖∑ x ∈ range n, ↑(c x) * ↑(pane_series (zone_pane p s zone) x j) * Polynomial.eval u (T ℂ ↑j)‖ ≤ |∑ k ∈ range n, c k * pane_series (zone_pane p s zone) k j| * cosh (↑j * zone_depth p s zone)
  rw [← sum_mul]
  --> ⊢ ‖(∑ i ∈ range n, ↑(c i) * ↑(pane_series (zone_pane p s zone) i j)) * Polynomial.eval u (T ℂ ↑j)‖ ≤ …
  exact norm_mul_le_of_le (by norm_cast) (norm_le_of_mem_ellipse (chebyshev_mem_ellipse hu j))

theorem extends_base (hs : s < 3) : Extends p (fun x y t => base (patch_chart p) s
    (patch_point p 0 x) (patch_point p 1 y) (patch_point p 2 t)) (|zone_base p s ·|) := by
  refine ⟨fun z => complexBase (patch_chart p) s z.1 z.2.1 z.2.2, fun x hx y hy t ht => ?_,
    fun z hz => ⟨?_, fun zone mem => (mem s hs).base⟩⟩
  --> x : ℝ;  hx : x ∈ Set.Icc (-1) 1;  y : ℝ;  hy : y ∈ Set.Icc (-1) 1;  t : ℝ;  ht : t ∈ Set.Icc (-1) 1
  --> ⊢ (fun z => complexBase (patch_chart p) s z.1 z.2.1 z.2.2) (↑(patch_point p 0 x), ↑(patch_point p 1 y), ↑(patch_point p 2 t)) = ↑(… x y t)
  · have long := zero_le_one.trans <| one_le_stretch (ρ := ratio (patch_chart p) _ _)
      (chartMonomial_mem (h.patch_point_mem hp 0 hx) (h.patch_point_mem hp 1 hy)).1
      (h.last_mem hp ht)
    --> long : 0 ≤ stretch (ratio (patch_chart p) (patch_point p 0 x) (patch_point p 1 y)) (patch_point p 2 t)
    simp only [base, one_div, sqrt_inv]
    --> ⊢ complexBase (patch_chart p) s ↑(patch_point p 0 x) ↑(patch_point p 1 y) ↑(patch_point p 2 t) = ↑(if s < 2 then chartMonomial (patch_chart p) (patch_point p 0 x) (patch_point p 1 y) 0 0 (1 - s) s else if patch_chart p = 0 then 1 else (√(stretch (ratio (patch_chart p) (patch_point p 0 x) (patch_point p 1 y)) (patch_point p 2 t)))⁻¹)
    push_cast [sqrt_eq_rpow, apply_ite Complex.ofReal, Complex.ofReal_cpow long]
    --> ⊢ … = if s < 2 then ↑(chartMonomial (patch_chart p) (patch_point p 0 x) (patch_point p 1 y) 0 0 (1 - s) s) else if patch_chart p = 0 then 1 else (↑… ^ (1 / 2))⁻¹
    interval_cases s <;>
      simp [complexBase, IsShort, chartMonomial, stretch, ofReal_ratio, apply_ite Complex.ofReal]
  --> z : ℂ × ℂ × ℂ;  hz : IsRegular p z.1 z.2.1 z.2.2
  --> ⊢ AnalyticAt ℂ (fun z => complexBase (patch_chart p) s z.1 z.2.1 z.2.2) z
  have := Complex.ne_zero_of_re_pos hz.shape.1
  --> this : stretch (ratio (patch_chart p) z.1 z.2.1) z.2.2 ≠ 0
  unfold complexBase
  --> ⊢ AnalyticAt ℂ (fun z => if IsShort (patch_chart p) s then 1 else if s = 0 then z.1 else if s = 1 then z.2.1 else (stretch (ratio (patch_chart p) z.1 z.2.1) z.2.2 ^ 2⁻¹)⁻¹) z
  split_ifs
  on_goal 4 => refine .inv (.cpow ?_ analyticAt_const (.inl hz.shape.1)) (by simpa)
  --> h✝ : IsShort (patch_chart p) s  ⊢ AnalyticAt ℂ (fun z => 1) z
  all_goals simp -failIfUnchanged only [stretch, ratio, chartMonomial]; fun_prop

/-- A stem bounds the twists of its buds. -/
theorem extends_twist (powers : ∀ v < 3, stem_power b v = bud_power w i v)
    (turns : ∀ v < 3, stem_turns b v = bud_paired w i v) (q : ℕ) :
    Extends p (fun x y t => (twist (patch_chart p) (patch_point p 0 x) (patch_point p 1 y)
      (patch_point p 2 t) (bud_power w i) (bud_turns w i) * .I ^ q).re) (stem_twist p b) := by
  simp only [twist, mul_assoc, Complex.re_ofReal_mul]
  --> ⊢ Extends p (fun x y t => (∏ v ∈ range 3, base (patch_chart p) v (patch_point p 0 x) (patch_point p 1 y) (patch_point p 2 t) ^ bud_power w i v) * (phase (bud_turns w i 0) (bud_turns w i 1) (ratio (patch_chart p) (patch_point p 0 x) (patch_point p 1 y)) (patch_point p 2 t) * Complex.I ^ q).re) (stem_twist p b)
  refine .mul (.prod fun v hv => ?_)
    ⟨fun z => ripple (bud_turns w i 0) (bud_turns w i 1) q (ratio (patch_chart p) z.1 z.2.1) z.2.2,
      fun x hx y hy t ht => ?_, fun z hz => ⟨?_, fun zone mem => ?_⟩⟩
  --> v : ℕ;  hv : v < 3  ⊢ Extends p (fun x y t => …) fun zone => |zone_base p v zone| ^ stem_power b v
  · simpa [powers v hv] using Extends.prod (n := stem_power b v) fun _ _ => h.extends_base hp hv
  --> x : ℝ;  hx : x ∈ Set.Icc (-1) 1;  y : ℝ;  hy : y ∈ Set.Icc (-1) 1;  t : ℝ;  ht : t ∈ Set.Icc (-1) 1
  --> ⊢ (fun z => ripple (bud_turns w i 0) (bud_turns w i 1) q (ratio (patch_chart p) z.1 z.2.1) z.2.2) (↑(patch_point p 0 x), ↑(patch_point p 1 y), ↑(patch_point p 2 t)) = ↑((fun x y t => …) x y t)
  · simp only [← ofReal_ratio]
    --> ⊢ ripple (bud_turns w i 0) (bud_turns w i 1) q ↑… ↑(patch_point p 2 t) = ↑(phase (bud_turns w i 0) (bud_turns w i 1) (ratio (patch_chart p) (patch_point p 0 x) (patch_point p 1 y)) (patch_point p 2 t) * Complex.I ^ q).re
    exact ripple_ofReal (chartMonomial_mem (h.patch_point_mem hp 0 hx) (h.patch_point_mem hp 1 hy))
      (h.last_mem hp ht) q
  --> z : ℂ × ℂ × ℂ;  hz : IsRegular p z.1 z.2.1 z.2.2
  --> ⊢ AnalyticAt ℂ (fun z => ripple (bud_turns w i 0) (bud_turns w i 1) q (ratio (patch_chart p) z.1 z.2.1) z.2.2) z
  · refine IsRegularShape.analyticAt_ripple ?_ (by unfold ratio chartMonomial; /-> ⊢ AnalyticAt ℂ (fun z => (z.1 ^ if patch_chart p < 2 then 1 else 0) * z.2.1 ^ if patch_chart p = 0 then 0 else 2) z -/ fun_prop)
      (by fun_prop) q
    --> ⊢ IsRegularShape (ratio (patch_chart p) z.1 z.2.1) z.2.2
    exact hz.shape
  --> z : ℂ × ℂ × ℂ;  hz : IsRegular p z.1 z.2.1 z.2.2;  zone : ℕ
  --> mem : ∀ v < 3, InZone p zone v z.1 z.2.1 z.2.2
  --> ⊢ ‖(fun z => ripple (bud_turns w i 0) (bud_turns w i 1) q (ratio (patch_chart p) z.1 z.2.1) z.2.2) z‖ ≤ (fun zone => ellipse_axis (∑ v ∈ range 3, ↑(stem_turns b v) * |zone_depth p (v + 3) zone|)) zone
  · refine (norm_ripple_le (Complex.ne_zero_of_re_pos hz.shape.1) (mem · · |>.angle) q).trans_eq ?_
    --> ⊢ cosh ((fun a b => ↑(a - b) * |zone_depth p (0 + 3) zone| + ↑(b - a) * |zone_depth p (1 + 3) zone| + ↑(min a b) * |zone_depth p (2 + 3) zone|) (bud_turns w i 0 0) (bud_turns w i 1 1) + (fun a b => ↑(a - b) * |zone_depth p (0 + 3) zone| + ↑(b - a) * |zone_depth p (1 + 3) zone| + ↑(min a b) * |zone_depth p (2 + 3) zone|) (bud_turns w i 1 0) (bud_turns w i 0 1)) = …
    simp [ellipse_axis_eq, sum_range_succ, turns, bud_paired, -Nat.cast_min]
    ring_nf

/-- **Bounds on the zones give a mean around each ellipse.** -/
theorem mild_along (hf : Extends p f (A * B * C)) (hd : d < 3) (hx : x ∈ Set.Icc (-1) 1)
    (hy : y ∈ Set.Icc (-1) 1) (ht : t ∈ Set.Icc (-1) 1) :
    Mild (patch_depth p d) (along d f x y t) (zoneMean d A B C) := by
  obtain ⟨G, real, hG⟩ := hf
  --> G : ℂ × ℂ × ℂ → ℂ
  --> real : ∀ x ∈ Set.Icc (-1) 1, ∀ y ∈ Set.Icc (-1) 1, ∀ t ∈ Set.Icc (-1) 1, G (↑(patch_point p 0 x), ↑(patch_point p 1 y), ↑(patch_point p 2 t)) = ↑(f x y t)
  --> hG : ∀ (z : ℂ × ℂ × ℂ), IsRegular p z.1 z.2.1 z.2.2 → AnalyticAt ℂ G z ∧ ∀ (zone : ℕ), (∀ v < 3, InZone p zone v z.1 z.2.1 z.2.2) → ‖G z‖ ≤ (A * B * C) zone
  obtain ⟨analytic, regular, a, ha, b, hb, zones⟩ := h.exists_zones hp hx hy ht hd
  --> analytic : ∀ (v : ℕ) (x : ℝ) (z : ℂ), AnalyticAt ℂ ((fun v x z => coordinate p v (if v = d then z else ↑x)) v x) z
  --> regular : ∀ z ∈ ellipse (patch_depth p d), IsRegular p ((fun v x z => coordinate p v (if v = d then z else ↑x)) 0 x z) ((fun v x z => coordinate p v (if v = d then z else ↑x)) 1 y z) ((fun v x z => coordinate p v (if v = d then z else ↑x)) 2 t z)
  --> a : ℕ;  ha : a < 3;  b : ℕ;  hb : b < 3
  --> zones : ∀ k < slice_count d d, ∀ α ∈ arc (slice_count d d) k, ∀ v < 3, InZone p (zone_at d a b (arc_folded (k / 12))) v ((fun v x z => coordinate p v (if v = d then z else ↑x)) 0 x (rim (patch_depth p d) α)) ((fun v x z => coordinate p v (if v = d then z else ↑x)) 1 y (rim (patch_depth p d) α)) ((fun v x z => coordinate p v (if v = d then z else ↑x)) 2 t (rim (patch_depth p d) α))
  replace hG (z hz) := hG (_, _, _) (regular z hz)
  have pos := h.depths.1
  --> pos : 0 < arc_count
  obtain ⟨n, hn, count⟩ : ∃ n > 0, slice_count d d = 12 * (2 * arc_count * n) :=
    ⟨cube_whole d 1, by grind [slice_count, cube_whole]⟩
  refine mild_of_arcs (n := slice_count d d) (by simp [count, pos, hn]) (fun u hu => ?_)
    (fun z hz => (hG z hz).1.comp_of_eq
      ((analytic 0 x z).prod ((analytic 1 y z).prod (analytic 2 t z))) rfl)
    (fun k hk α hα => (hG _ (rim_mem _ α)).2 _ (zones k hk α hα)) ?_
  --> u : ℝ;  hu : u ∈ Set.Icc (-1) 1
  --> ⊢ (G ∘ fun x_1 => ((fun v x z => coordinate p v (if v = d then z else ↑x)) 0 x x_1, (fun v x z => coordinate p v (if v = d then z else ↑x)) 1 y x_1, (fun v x z => coordinate p v (if v = d then z else ↑x)) 2 t x_1)) ↑u = ↑(along d f x y t u)
  · simp only [Function.comp, ← apply_ite Complex.ofReal, coordinate_ofReal]
    --> ⊢ G (↑(patch_point p 0 (if 0 = d then u else x)), ↑(patch_point p 1 (if 1 = d then u else y)), ↑(patch_point p 2 (if 2 = d then u else t))) = ↑(along d f x y t u)
    apply real <;> split <;> assumption
  -- Each zone has the same number of arcs.
  --> ⊢ ∑ k ∈ range (slice_count d d), (A * B * C) (zone_at d a b (arc_folded (k / 12))) ≤ ↑(slice_count d d) * zoneMean d A B C
  grw [← le_zoneMean ha hb, count, sum_range_blocks, sum_range_blocks]
  --> ⊢ ∑ k ∈ range n, ∑ i ∈ range (2 * arc_count), ∑ i_1 ∈ range 12, (A * B * C) (zone_at d a b (arc_folded ((12 * (2 * arc_count * k + i) + i_1) / 12))) ≤ ↑(12 * (2 * arc_count * n)) * ((∑ j ∈ range arc_count, (A * B * C) (zone_at d a b j)) / ↑arc_count)
  generalize A * B * C = M
  --> M : ℕ → ℝ
  --> ⊢ ∑ k ∈ range n, ∑ i ∈ range (2 * arc_count), ∑ i_1 ∈ range 12, M … ≤ ↑(12 * (2 * arc_count * n)) * ((∑ j ∈ range arc_count, M (zone_at d a b j)) / ↑arc_count)
  simp +contextual only [arc_folded, digit_eq]
  --> ⊢ ∑ i ∈ range n, ∑ i ∈ range (2 * arc_count), ∑ i_1 ∈ range 12, M (zone_at d a b (min i (2 * arc_count - 1 - i))) ≤ …
  simp +contextual (disch := omega) only [sum_range_fold, Nat.sub_sub_self, min_eq_left,
    min_eq_right, sum_const, card_range, nsmul_eq_mul, sum_add_distrib, ← mul_sum]
  --> ⊢ ↑n * (↑12 * (∑ x ∈ range arc_count, M (zone_at d a b x) + ∑ x ∈ range arc_count, M (zone_at d a b x))) ≤ ↑(12 * (2 * arc_count * n)) * ((∑ x ∈ range arc_count, M (zone_at d a b x)) / ↑arc_count)
  exact le_of_eq (by push_cast; /-> ⊢ ↑n * (12 * …) = 12 * (2 * ↑arc_count * ↑n) * … -/ field)

end ChartFacts

end

end Jellium.Triangle

end Triangle.SheafFacts

section Triangle.CircuitFacts

/-! # The parts at one node, in fixed point

The checker finds the parts from the curves and the twists by a circuit with ten layers of *words*.
Two groups whose twists are conjugate hang on one *twig*, and share their sum over the far curves.
The sum that multiplies one far curve is a *strand*, and a twist times some curves is a *blend*. We
check the wiring, and add up the *noise*, which is the error of rounding. Nothing overflows, since a
view's weights add up to at most one.

The layers 0 to 2 hold the curves, and 3 and 4 the strands. Then come the twigs, twists, blends,
views and parts. *Half* 0 of a complex number is its real part, and half 1 is minus its imaginary
part. Some parts need far fewer nodes than others, so the circuit is cut into *tiers*. -/

open Finset Numerics Real
open scoped ComplexConjugate

namespace Jellium.Triangle

open Calculus

attribute [local congr] sum_below_congr
-- Unfolding these to compare two terms can take for ever.
attribute [local irreducible] fixed_times fixed_sum fixed_total fixed_round strand_card pile_owner
  fixed_minus fixed_dot twig_run

noncomputable section

/-- The assertions about the wiring. -/
structure CircuitFacts : Prop where
  curves : ∀ m < tier_count, ∀ s < 3, tier_high m s ≤ curve_count
  views : ∀ m < tier_count, ∀ i < tier_high m 8, i < tier_low m 8 ∨ view_wired m (i / 2) (i % 2) = 1
  parts : ∀ j < lemma_count, ∀ a < lemma_rows j, ∀ b < lemma_rows j,
    part_wired (lemma_part j (cube_entry a b)) = 1

section

variable (m : ℕ) (weight zoom : ℕ → ℕ) (feed : ℕ → ℝ) (word : ℕ → ℕ → ℕ)

/-- Where the view `w` finds the weight of group `g` for its far curve `k` and near curve `i`. -/
def slotPlace (w g k i : ℕ) : ℕ :=
  2 * slot_total * view_side w 0 + group_weights (view_run w 0) g k + i

/-- That weight. -/
def slotWeight (w g k i : ℕ) : ℝ := fixed_value (weight (slotPlace w g k i))

/-- The total size of the weights of a view. -/
def viewMass (w : ℕ) : ℝ := viewSum w (|slotWeight weight w · · ·|) 1 1

/-- The sum or, if `q = 1`, the difference of the two groups of the twig `b`. -/
def twigSum (v : ℕ → ℕ → ℝ) (w q b : ℕ) : ℝ := ∑ odd ∈ range 2,
  (if q * odd = 0 then 1 else -1) * groupSum w (slotWeight weight w) v (bud_group (2 * b + odd))

/-- The total size of their weights. -/
def twigMass (w b : ℕ) : ℝ :=
  ∑ odd ∈ range 2, groupSum w (|slotWeight weight w · · ·|) 1 (bud_group (2 * b + odd))

/-- Half `q` of the strand `i`, if the near side is `s`. -/
def strandWord (s i q : ℕ) : ℕ := fixed_sum 2 <| ∑ odd ∈ range 2,
  letI card := strand_card (2 * i + odd)
  fixed_signed (q * odd) <| fixedDot (card_length card)
    (weight <| 2 * slot_total * s + card_first card + ·) (word s <| card_curve card + ·)

/-- Half `q` of the twig `b`, if these words stand for its `far` curves. -/
def twigWord (near b q : ℕ) (far : ℕ → ℕ) : ℕ :=
  letI card := twig_card b
  fixedDot (card_length card) (fun k => word (3 + near) (2 * (card_first card + k) + q)) far

/-- The blend `i`. -/
def blendWord (i : ℕ) : ℕ :=
  letI times s a := fixed_times a (word s (blend_curve i s))
  letI long := times 2 (word 6 (blend_twist i))
  if blend_whole i = 0 then long else times 0 (times 1 long)

/-- Half `q` of the twig `b` in the view `w`. Those on the two shorter sides are shared. -/
def twistedWord (w q b : ℕ) : ℕ :=
  letI card := twig_run (twig_total * (2 * (w % 3) + q) + b)
  if w % 3 = 2 then fixed_times (word 5 (2 * b + q)) (word 6 (2 * twig_twist w b + q))
  else fixedDot (card_length card) (fun k => word (3 + (1 - w % 3)) (2 * (card_first card + k) + q))
    (word 7 <| card_curve card + ·)

/-- Half `q` of the view `w`, without its own twist and curves. -/
def viewWord (w q : ℕ) : ℕ :=
  letI count := pile_length bough_twigs (view_bough w) - view_skips w q
  fixed_sum count <| ∑ i ∈ range count,
    twistedWord word w q (pile_start bough_twigs (view_bough w) + (view_skips w q + i))

/-- The same with those. -/
def turnedWord (w q : ℕ) : ℕ := fixedDot 2 (word 8 <| 2 * w + ·) fun r =>
  fixed_signed (r - q) (word 7 (view_blend w + if r = 0 then q else 1 - q))

/-- The part `z`. Its feeds may be large and cancel, so they are divided by a zoom. -/
def partWord (z : ℕ) : ℕ :=
  fixed_multiple (zoom z) <| fixed_total (pile_length part_feeds z) <| pileSum part_feeds z fun f =>
    fixed_times (fixed_round (feed f / zoom (pile_owner part_feeds f)))
      (turnedWord word (feed_source f / 4) (part_parity z)) / 16

/-- Its noise, if that of the curves and twists is `ε`. -/
def partNoise (ε z : ℕ) : ℝ := pileSum part_feeds z fun f =>
  |feed f| * (14 * ε + 2 * bough_noise (view_bough (feed_source f / 4)) + 16 : ℕ) +
    (19 * zoom z : ℕ)

/-- The words of the tier `m` follow from its curves and twists. -/
structure IsCircuit : Prop where
  strands : ∀ s < 2, ∀ i, tier_has m (3 + s) i = 1 →
    ∀ q < 2, word (3 + s) (2 * i + q) = strandWord weight word s i q
  twigs : ∀ i, tier_has m 5 i = 1 →
    word 5 i = twigWord word 0 (i / 2) (i % 2) (word 1 <| card_curve (twig_card (i / 2)) + ·)
  blends : ∀ i, tier_has m 7 i = 1 → word 7 i = blendWord word i
  views : ∀ i, tier_has m 8 i = 1 → word 8 i = viewWord word (i / 2) (i % 2)
  parts : ∀ z, tier_has m 9 z = 1 → word 9 z = partWord zoom feed word z
  fits : ∀ z, tier_has m 9 z = 1 → fixed_distance (word 9 z) fixed_one < fixed_one

/-- The twist that the checker lists at the place `h`. -/
def listedTwist (c : ℕ) (x y t : ℝ) (h : ℕ) : ℂ := twist c x y t (twist_power h) (twist_turns h)

/-- Its curves are `v`, and its twists are those of a point in a chart, up to the noise `ε`. -/
structure IsNode (v : ℕ → ℕ → ℝ) (c : ℕ) (x y t : ℝ) (ε : ℕ) : Prop
    extends IsCircuit m weight zoom feed word where
  hρ : ratio c x y ∈ Set.Icc 0 1
  ht : t ∈ Set.Icc (-1) 1
  curves : ∀ s < 3, ∀ k, tier_has m s k = 1 → Near (word s k) (v s k) 1 ε
  twists : ∀ h, ∀ q < 2, tier_has m 6 (2 * h + q) = 1 →
    Near (word 6 (2 * h + q)) (listedTwist c x y t h * .I ^ q).re 1 ε

end

variable {b c k m q s w z ε : ℕ} {x y t : ℝ} {weight zoom : ℕ → ℕ} {feed : ℕ → ℝ}
  {word : ℕ → ℕ → ℕ} {v : ℕ → ℕ → ℝ}

theorem view_side_eq (w : ℕ) :
    view_side w 0 = 1 - w % 3 ∧ view_side w 1 = if w % 3 = 2 then 1 else 2 := by
  have all : ∀ o < 6, view_side o 0 = 1 - o % 3 ∧ view_side o 1 = if o % 3 = 2 then 1 else 2 := by
    decide +kernel
  simpa [view_side, view_run, show (w % 6 + 1) % 2 = (w + 1) % 2 by omega]
    using all (w % 6) (by omega)

theorem norm_twist_le (hx : x ∈ Set.Icc 0 1) (hy : y ∈ Set.Icc 0 1) (ht : t ∈ Set.Icc (-1) 1)
    (power : ℕ → ℕ) (turns : ℕ → ℕ → ℕ) : ‖twist c x y t power turns‖ ≤ 1 := by
  rw [twist, phase_eq (ρ := ratio c x y) (chartMonomial_mem hx hy) ht, norm_mul, norm_cis, mul_one,
    Complex.norm_real]
  --> ⊢ ‖∏ v ∈ range 3, base c v x y t ^ power v‖ ≤ 1
  exact abs_le.2 <| Set.Icc_subset_Icc_left (by simp) (a₂ := 0) <|
    unitInterval.submonoid.prod_mem fun v _ => pow_mem (base_mem hx hy ht) _

/-- The twist of a bud is that of its twig or the conjugate, times that of its view. -/
theorem twist_bud (hρ : ratio c x y ∈ Set.Icc 0 1) (ht : t ∈ Set.Icc (-1) 1) (w i : ℕ) :
    twist c x y t (bud_power w i) (bud_turns w i) =
      conj^[i % 2] (listedTwist c x y t (twig_twist w (i / 2))) *
        listedTwist c x y t (view_twist w) := by
  have cancel (a b : ℕ) : ((a - b : ℕ) - (b - a : ℕ) : ℝ) = a - b := by
    cases le_total a b <;> simp [*]
  have mirror (n α) : conj (decayPhase c x y t n α) = decayPhase c x y t n (-α) := by
    simp [decayPhase, conj_cis]
  simp only [listedTwist, twist, phase_eq hρ ht, ← decayPhase.eq_1, bud_turns, Nat.reduceSub,
    cancel]
  obtain h | h := i.mod_two_eq_zero_or_one <;>
    simp [h, Nat.add_mod i, mirror, decayPhase_mul, sum_range_succ, Pi.add_def,
      funext (bud_power.eq_1 w i), Nat.add_comm] <;> ring_nf

/-- The cards of a bud list the slots of its group. -/
theorem groupSum_eq_cards {odd : ℕ} (wired : bud_wired m w b odd = 1) (A : ℕ → ℝ) (v : ℕ → ℕ → ℝ) :
    groupSum w (A <| slotPlace w · · ·) v (bud_group (2 * b + odd)) =
      ∑ k ∈ range (card_length (twig_card b)),
        letI card := strand_card (2 * (card_first (twig_card b) + k) + odd)
        (∑ i ∈ range (card_length card), A (2 * slot_total * view_side w 0 + card_first card + i) *
          v (view_side w 0) (card_curve card + i)) *
            v (view_side w 1) (card_curve (twig_card b) + k) := by
  obtain ⟨le, -, lengths, cards⟩ := of_flag wired
  --> le : group_size (view_run w 1) (bud_group (2 * b + odd)) ≤ card_length (twig_card b)
  --> lengths : ∀ k < card_length (twig_card b), card_length ((fun k => strand_card (2 * (card_first (twig_card b) + k) + odd)) k) = if k < group_size (view_run w 1) (bud_group (2 * b + odd)) then group_size (view_run w 0) (bud_group (2 * b + odd)) else 0
  --> cards : ∀ k < group_size (view_run w 1) (bud_group (2 * b + odd)), card_first ((fun k => strand_card (2 * (card_first (twig_card b) + k) + odd)) k) = group_weights (view_run w 0) (bud_group (2 * b + odd)) k ∧ card_curve ((fun k => strand_card (2 * (card_first (twig_card b) + k) + odd)) k) = group_curve (view_run w 0) (bud_group (2 * b + odd)) ∧ card_curve (twig_card b) = group_curve (view_run w 1) (bud_group (2 * b + odd))
  refine sum_subset_zero_on_sdiff (range_mono le) (fun k hk => ?_) fun k hk => ?_
  --> k : ℕ
  --> hk : k ∈ range (card_length (twig_card b)) \ range (group_size (view_run w 1) (bud_group (2 * b + odd)))
  --> ⊢ (∑ i ∈ range (card_length (strand_card (2 * (card_first (twig_card b) + k) + odd))), A (2 * slot_total * view_side w 0 + card_first (strand_card (2 * (card_first (twig_card b) + k) + odd)) + i) * v (view_side w 0) (card_curve (strand_card (2 * (card_first (twig_card b) + k) + odd)) + i)) * v (view_side w 1) (card_curve (twig_card b) + k) = 0
  · simp only [mem_sdiff, mem_range] at hk
    --> hk : k < card_length (twig_card b) ∧ ¬k < group_size (view_run w 1) (bud_group (2 * b + odd))
    simp [lengths k hk.1, hk.2]
  --> k : ℕ;  hk : k ∈ range (group_size (view_run w 1) (bud_group (2 * b + odd)))
  --> ⊢ (∑ i ∈ range (group_size (view_run w 0) (bud_group (2 * b + odd))), … (bud_group (2 * b + odd)) k i * (fun far n => v (view_side w far) (group_curve (view_run w far) (bud_group (2 * b + odd)) + n)) 0 i) * (fun far n => v (view_side w far) (group_curve (view_run w far) (bud_group (2 * b + odd)) + n)) 1 k = …
  · rw [mem_range] at hk
    --> hk : k < group_size (view_run w 1) (bud_group (2 * b + odd))
    simp only [lengths k (hk.trans_le le), cards k hk, hk, ite_true, slotPlace]

namespace CircuitFacts

variable (h : CircuitFacts)
include h

theorem curve_lt (hm : m < tier_count) (hs : s < 3) (has : tier_has m s k = 1) : k < curve_count :=
  (of_flag has).2.trans_le (h.curves m hm s hs)

/-- The views that feed a part are in its tier. -/
theorem feed_wired (wired : part_wired z = 1) (hk : k < pile_length part_feeds z) (hq : q < 2) :
    letI w := feed_source (pile_start part_feeds z + k) / 4
    tier_has (part_tier z) 8 (2 * w + q) = 1 ∧ view_wired (part_tier z) w q = 1 := by
  obtain ⟨hm, -, feeds⟩ := of_flag wired
  --> hm : part_tier z < tier_count
  --> feeds : ∀ i < pile_length part_feeds z, pile_owner part_feeds (pile_start part_feeds z + i) = z ∧ ∀ q < 2, tier_has (part_tier z) 8 (2 * (feed_source (pile_start part_feeds z + i) / 4) + q) = 1
  have has := (feeds k hk).2 q hq
  --> has : tier_has (part_tier z) 8 (2 * (feed_source (pile_start part_feeds z + k) / 4) + q) = 1
  obtain ⟨low, high⟩ := of_flag has
  --> low : tier_low (part_tier z) 8 ≤ 2 * (feed_source (pile_start part_feeds z + k) / 4) + q
  --> high : 2 * (feed_source (pile_start part_feeds z + k) / 4) + q < tier_high (part_tier z) 8
  exact ⟨has, by simpa only [digit_eq hq] using (h.views _ hm _ high).resolve_left low.not_gt⟩

/-- A view uses only curves that the checker knows. -/
theorem run_lt (hm : m < tier_count) (wired : view_wired m w 0 = 1) (hb : b < view_buds w) :
    letI g := bud_group (view_bud w b)
    ∀ far < 2, ∀ k < group_size (view_run w far) g,
      group_curve (view_run w far) g + k < curve_count := fun far two k hk => by
  --> ⊢ group_curve (view_run w far) (bud_group (view_bud w b)) + k < curve_count
  obtain ⟨-, -, buds, -, strands⟩ := of_flag <|
    (of_flag wired).2.2.2.2.2 (b / 2) (Nat.div_lt_of_lt_mul hb)
  --> buds : ∀ odd < 2, bud_wired m w (pile_start bough_twigs (view_bough w) + b / 2) odd = 1
  --> strands : ∀ k < card_length (twig_card (pile_start bough_twigs (view_bough w) + b / 2)), tier_has m (3 + view_side w 0) (card_first (twig_card (pile_start bough_twigs (view_bough w) + b / 2)) + k) = 1 ∧ tier_has m (view_side w 1) (card_curve (twig_card (pile_start bough_twigs (view_bough w) + b / 2)) + k) = 1
  obtain ⟨le, near, -, cards⟩ := of_flag (buds (b % 2) (by omega))
  --> le : group_size (view_run w 1) (bud_group (2 * (pile_start bough_twigs (view_bough w) + b / 2) + b % 2)) ≤ card_length (twig_card (pile_start bough_twigs (view_bough w) + b / 2))
  --> near : ∀ i < group_size (view_run w 0) (bud_group (2 * (pile_start bough_twigs (view_bough w) + b / 2) + b % 2)), tier_has m (view_side w 0) (group_curve (view_run w 0) (bud_group (2 * (pile_start bough_twigs (view_bough w) + b / 2) + b % 2)) + i) = 1
  rw [show view_bud w b = 2 * (pile_start bough_twigs (view_bough w) + b / 2) + b % 2 by
    rw [view_bud]; omega] at hk ⊢
  --> hk : k < group_size (view_run w far) (bud_group (2 * (pile_start bough_twigs (view_bough w) + b / 2) + b % 2))
  --> ⊢ group_curve (view_run w far) (bud_group (2 * (pile_start bough_twigs (view_bough w) + b / 2) + b % 2)) + k < curve_count
  refine h.curve_lt hm (s := view_side w far) (triple_corner_lt ..) ?_
  --> ⊢ tier_has m (view_side w far) (… + k) = 1
  interval_cases far
  --> two : 0 < 2
  --> hk : k < group_size (view_run w 0) (bud_group (2 * (pile_start bough_twigs (view_bough w) + b / 2) + b % 2))
  --> ⊢ tier_has m (view_side w 0) (group_curve (view_run w 0) … + k) = 1
  exacts [near k hk, (cards k hk).2.2 ▸ (strands k (hk.trans_le le)).2]

end CircuitFacts

namespace IsNode

variable (h : IsNode m weight zoom feed word v c x y t ε)
include h

/-- The noise of a twig, whose far curves may all carry a factor `τ`. -/
theorem fits_twig {far : ℕ → ℕ} {τ δ : ℝ} (hq : q < 2) (wired : twig_wired m w q b = 1)
    (close : ∀ k < card_length (twig_card b),
      Near (far k) (v (view_side w 1) (card_curve (twig_card b) + k) * τ) 1 δ) :
    Fits (twigWord word (view_side w 0) b q far) (twigSum weight v w q b * τ) (twigMass weight w b)
      (ε + δ) (twig_noise b) := by
  obtain ⟨-, -, buds, -, has⟩ := of_flag wired
  --> buds : ∀ odd < 2, bud_wired m w b odd = 1
  --> has : ∀ k < card_length (twig_card b), tier_has m (3 + view_side w 0) (card_first (twig_card b) + k) = 1 ∧ tier_has m (view_side w 1) (card_curve (twig_card b) + k) = 1
  have near (k) (hk : k < card_length (twig_card b)) (odd) (two : odd < 2) :
      letI card := strand_card (2 * (card_first (twig_card b) + k) + odd)
      ∀ i < card_length card, tier_has m (view_side w 0) (card_curve card + i) = 1 := fun i hi => by
    --> k : ℕ;  hk : k < card_length (twig_card b);  odd : ℕ;  two : odd < 2;  i : ℕ
    --> hi : i < card_length (strand_card (2 * (card_first (twig_card b) + k) + odd))
    --> ⊢ tier_has m (view_side w 0) (card_curve (strand_card (2 * (card_first (twig_card b) + k) + odd)) + i) = 1
    obtain ⟨-, has, lengths, cards⟩ := of_flag (buds odd two)
    --> has : ∀ i < group_size (view_run w 0) (bud_group (2 * b + odd)), tier_has m (view_side w 0) (group_curve (view_run w 0) (bud_group (2 * b + odd)) + i) = 1
    --> lengths : ∀ k < card_length (twig_card b), card_length ((fun k => strand_card (2 * (card_first (twig_card b) + k) + odd)) k) = if k < group_size (view_run w 1) (bud_group (2 * b + odd)) then group_size (view_run w 0) (bud_group (2 * b + odd)) else 0
    --> cards : ∀ k < group_size (view_run w 1) (bud_group (2 * b + odd)), card_first ((fun k => strand_card (2 * (card_first (twig_card b) + k) + odd)) k) = group_weights (view_run w 0) (bud_group (2 * b + odd)) k ∧ card_curve ((fun k => strand_card (2 * (card_first (twig_card b) + k) + odd)) k) = group_curve (view_run w 0) (bud_group (2 * b + odd)) ∧ card_curve (twig_card b) = group_curve (view_run w 1) (bud_group (2 * b + odd))
    rw [lengths k hk] at hi
    --> hi : i < if k < group_size (view_run w 1) (bud_group (2 * b + odd)) then group_size (view_run w 0) (bud_group (2 * b + odd)) else 0
    split_ifs at hi with lt
    --> lt : k < group_size (view_run w 1) (bud_group (2 * b + odd))
    --> hi : i < group_size (view_run w 0) (bud_group (2 * b + odd))
    exacts [(cards k lt).2.1 ▸ has i hi, nomatch hi]
  simp +contextual only [twigWord, fixedDot.eq_1 (card_length (twig_card b)), has, hq,
    h.strands (view_side w 0) (by grind [view_side_eq w])]
  --> ⊢ Fits (fixed_dot (card_length (twig_card b)) (∑ i ∈ range (card_length (twig_card b)), fixed_minus (strandWord weight word (view_side w 0) (card_first (twig_card b) + i) q) (far i))) (twigSum weight v w q b * τ) (twigMass weight w b) (↑ε + δ) ↑(twig_noise b)
  have all := Fits.dot (fun k hk => Fits.sum fun odd two => (Fits.dot (fun i _ =>
    fits_self (weight (2 * slot_total * view_side w 0 +
      card_first (strand_card (2 * (card_first (twig_card b) + k) + odd)) + i)))
    fun i hi => h.curves (view_side w 0) (triple_corner_lt ..) _
      (near k hk odd two i hi)).signed (q * odd)) close
  have cards (F : ℝ → ℝ) (v odd two) :=
    groupSum_eq_cards (buds odd two) (F <| fixed_value <| weight ·) v
  unfold twigSum twigMass slotWeight
  --> ⊢ Fits … ((∑ odd ∈ range 2, (if q * odd = 0 then 1 else -1) * groupSum w (fun g k i => fixed_value (weight (slotPlace w g k i))) v (bud_group (2 * b + odd))) * τ) (∑ odd ∈ range 2, groupSum w (fun x1 x2 x3 => |fixed_value (weight (slotPlace w x1 x2 x3))|) 1 (bud_group (2 * b + odd))) (↑ε + δ) ↑(twig_noise b)
  simp +contextual only [cards (·), cards abs, Pi.one_apply, mul_one]
  rw [sum_comm]
  refine all.mono ?_ le_rfl (le_of_eq (by simp [twig_noise]))
  simp only [← mul_assoc, ← sum_mul _ _ τ]
  congr 1
  simp only [sum_mul (range 2), mul_sum (range (card_length (twig_card b))), ← mul_assoc, ite_mul,
    one_mul, neg_one_mul]
  exact sum_comm

/-- The twist multiplies either the finished twig, or each of its far curves. -/
theorem fits_twisted (hq : q < 2) (wired : twig_wired m w q b = 1) :
    Fits (twistedWord word w q b)
      (twigSum weight v w q b * (listedTwist c x y t (twig_twist w b) * .I ^ q).re)
      (twigMass weight w b) (3 * ε) (twig_noise b + 2) := by
  obtain ⟨steady, turn, -, blends, has⟩ := of_flag wired
  --> steady : tier_has m 5 (2 * b + q) = 1;  turn : tier_has m 6 (2 * twig_twist w b + q) = 1
  --> blends : w % 3 = 2 ∨ blends_wired m w q b = 1
  --> has : ∀ k < card_length (twig_card b), tier_has m (3 + view_side w 0) (card_first (twig_card b) + k) = 1 ∧ tier_has m (view_side w 1) (card_curve (twig_card b) + k) = 1
  have twist := h.twists _ q hq turn
  --> twist : Near (word 6 (2 * twig_twist w b + q)) (listedTwist c x y t (twig_twist w b) * Complex.I ^ q).re 1 ↑ε
  have curve (k hk) := h.curves (view_side w 1) (triple_corner_lt ..) _ (has k hk).2
  --> curve : ∀ k < card_length (twig_card b), Near (word (view_side w 1) (card_curve (twig_card b) + k)) (v (view_side w 1) (card_curve (twig_card b) + k)) 1 ↑ε
  have plain := h.fits_twig hq wired (τ := 1) (by simpa only [mul_one] using curve)
  --> plain : Fits (twigWord word (view_side w 0) b q fun k => word (view_side w 1) (card_curve (twig_card b) + k)) (twigSum weight v w q b * 1) (twigMass weight w b) (↑ε + ↑ε) ↑(twig_noise b)
  rw [twistedWord]
  --> ⊢ Fits (if w % 3 = 2 then fixed_times (word 5 (2 * b + q)) (word 6 (2 * twig_twist w b + q)) else fixedDot (card_length (twig_run (twig_total * (2 * (w % 3) + q) + b))) (fun k => word (3 + (1 - w % 3)) (2 * (card_first (twig_run (twig_total * (2 * (w % 3) + q) + b)) + k) + q)) fun x => word 7 (card_curve (twig_run (twig_total * (2 * (w % 3) + q) + b)) + x)) … (twigMass weight w b) (3 * ↑ε) (↑(twig_noise b) + 2)
  split_ifs with hub
  --> hub : w % 3 = 2
  --> ⊢ Fits (fixed_times (word 5 (2 * b + q)) (word 6 (2 * twig_twist w b + q))) … (twigMass weight w b) (3 * ↑ε) (↑(twig_noise b) + 2)
  · simp only [view_side_eq, hub, h.twigs _ steady, digit_eq hq, mul_one] at plain ⊢
    --> plain : Fits (twigWord word (1 - 2) b q fun k => word (if True then 1 else 2) (card_curve (twig_card b) + k)) (twigSum weight v w q b) (twigMass weight w b) (↑ε + ↑ε) ↑(twig_noise b)
    --> ⊢ Fits (fixed_times (twigWord word 0 b q fun x => word 1 (card_curve (twig_card b) + x)) (word 6 (2 * twig_twist w b + q))) … (twigMass weight w b) (3 * ↑ε) (↑(twig_noise b) + 2)
    exact (plain.times twist).mono rfl le_rfl (by linarith)
  --> hub : ¬w % 3 = 2  ⊢ Fits (fixedDot … … …) … (twigMass weight w b) (3 * ↑ε) (↑(twig_noise b) + 2)
  obtain ⟨first, length, each⟩ := of_flag (blends.resolve_left hub)
  --> first : card_first (twig_run (twig_total * (2 * (w % 3) + q) + b)) = card_first (twig_card b)
  --> length : card_length (twig_run (twig_total * (2 * (w % 3) + q) + b)) = card_length (twig_card b)
  --> each : ∀ k < card_length (twig_run (twig_total * (2 * (w % 3) + q) + b)), blend_wired m (card_curve (twig_run (twig_total * (2 * (w % 3) + q) + b)) + k) (2 * twig_twist w b + q) 0 = 1 ∧ blend_curve (card_curve (twig_run (twig_total * (2 * (w % 3) + q) + b)) + k) 2 = card_curve (twig_card b) + k
  choose listed _ turns long using fun k hk => of_flag (each k hk).1
  --> listed : ∀ k < card_length (twig_run (twig_total * (2 * (w % 3) + q) + b)), tier_has m 7 (card_curve (twig_run (twig_total * (2 * (w % 3) + q) + b)) + k) = 1
  --> h✝ : ∀ k < card_length (twig_run (twig_total * (2 * (w % 3) + q) + b)), tier_has m 6 (2 * twig_twist w b + q) = 1
  --> turns : ∀ k < card_length (twig_run (twig_total * (2 * (w % 3) + q) + b)), blend_twist (card_curve (twig_run (twig_total * (2 * (w % 3) + q) + b)) + k) = 2 * twig_twist w b + q
  --> long : ∀ k < card_length (twig_run (twig_total * (2 * (w % 3) + q) + b)), blend_whole (card_curve (twig_run (twig_total * (2 * (w % 3) + q) + b)) + k) = 0
  have blended := h.fits_twig hq wired fun k hk =>
    (twist.times (curve k hk)).mono (mul_comm ..) (one_mul 1).le le_rfl
  --> blended : Fits (twigWord word (view_side w 0) b q fun k => fixed_times (word 6 (2 * twig_twist w b + q)) (word (view_side w 1) (card_curve (twig_card b) + k))) (twigSum weight v w q b * (listedTwist c x y t (twig_twist w b) * Complex.I ^ q).re) (twigMass weight w b) (↑ε + (↑ε + 1 * ↑ε + 2)) ↑(twig_noise b)
  simp +contextual only [fixedDot, h.blends, listed, blendWord, turns, long, each, ite_true]
  --> ⊢ Fits (fixed_dot … (∑ i ∈ range (card_length …), fixed_minus (word (3 + (1 - w % 3)) (2 * (card_first … + i) + q)) (fixed_times (word 6 (2 * twig_twist w b + q)) (word 2 (card_curve (twig_card b) + i))))) … (twigMass weight w b) (3 * ↑ε) (↑(twig_noise b) + 2)
  simp only [twigWord, view_side_eq, hub, first, length] at blended ⊢
  --> blended : Fits (fixedDot (card_length (twig_card b)) (fun k => word (3 + (1 - w % 3)) (2 * (card_first (twig_card b) + k) + q)) fun k => fixed_times (word 6 (2 * twig_twist w b + q)) (word (if False then 1 else 2) (card_curve (twig_card b) + k))) … (twigMass weight w b) (↑ε + (↑ε + 1 * ↑ε + 2)) ↑(twig_noise b)
  --> ⊢ Fits (fixed_dot (card_length (twig_card b)) (∑ i ∈ range (card_length (twig_card b)), fixed_minus (word (3 + (1 - w % 3)) (2 * (card_first (twig_card b) + i) + q)) …)) … (twigMass weight w b) (3 * ↑ε) (↑(twig_noise b) + 2)
  exact ⟨plain.nonneg, fun room => (blended.near room).mono rfl le_rfl (by linarith)⟩

/-- The two halves of a view are the real and imaginary parts of a sum over its buds. -/
theorem near_view (hq : q < 2) (wired : view_wired m w q = 1) (room : viewMass weight w ≤ 1) :
    Near (viewWord word w q) ((∑ l ∈ range (view_buds w), letI i := view_bud w l
        groupSum (K := ℂ) w (slotWeight weight w · · ·) (v · ·) (bud_group i) *
          conj^[i % 2] (listedTwist c x y t (twig_twist w (i / 2)))) * .I ^ q).re
      1 (3 * ε + bough_noise (view_bough w)) := by
  obtain ⟨-, -, -, le, skipped, twigs⟩ := of_flag wired
  --> le : view_skips w q ≤ pile_length bough_twigs (view_bough w)
  --> skipped : ∀ i < view_skips w q, q = 1 ∧ twig_is_real w i = 1
  --> twigs : ∀ i < pile_length bough_twigs (view_bough w), twig_wired m w q (pile_start bough_twigs (view_bough w) + i) = 1
  simp only [viewMass, viewSum, view_buds, sum_range_blocks, view_bud, ← add_assoc, ← mul_add,
    Pi.one_apply, prod_const_one, mul_one, ← twigMass.eq_1] at room ⊢
  --> room : ∑ i ∈ range (pile_length bough_twigs (view_bough w)), twigMass weight w (pile_start bough_twigs (view_bough w) + i) ≤ 1
  --> ⊢ Near (viewWord word w q) ((∑ i ∈ range (pile_length bough_twigs (view_bough w)), ∑ i_1 ∈ range 2, groupSum w … (fun x1 x2 => ↑(v x1 x2)) (bud_group (2 * (pile_start bough_twigs (view_bough w) + i) + i_1)) * (⇑(starRingEnd ℂ))^[(2 * (pile_start bough_twigs (view_bough w) + i) + i_1) % 2] (listedTwist c x y t (twig_twist w ((2 * (pile_start bough_twigs (view_bough w) + i) + i_1) / 2)))) * Complex.I ^ q).re 1 …
  simp +contextual only [digit_eq]
  --> ⊢ Near (viewWord word w q) ((∑ i ∈ …, ∑ i_1 ∈ range 2, … * (⇑(starRingEnd ℂ))^[i_1] (listedTwist c x y t (twig_twist w …))) * Complex.I ^ q).re 1 …
  refine ((Fits.tail (fun i hi => h.fits_twisted hq (twigs i hi)) le fun i hi => ?_).near room).mono
    ?_ room ?_
  --> i : ℕ;  hi : i < view_skips w q
  --> ⊢ twigSum weight v w q … * (listedTwist c x y t … * Complex.I ^ q).re = 0
  · simp [(skipped i hi).1, listedTwist, twist, phase_eq h.hρ h.ht, sum_range_succ,
      of_flag (skipped i hi).2, -Complex.ofReal_prod]
  · have real (g) : groupSum (K := ℂ) w (slotWeight weight w · · ·) (v · ·) g =
      (groupSum w (slotWeight weight w) v g : ℝ) := by simp [groupSum]
    simp only [twigSum, sum_range_succ, sum_mul, Complex.re_sum, real]
    refine sum_congr rfl fun i _ => ?_
    --> i : ℕ;  x✝ : i ∈ range (pile_length bough_twigs (view_bough w))  ⊢ (long)
    interval_cases q <;> simp <;> ring
  --> ⊢ (∑ i ∈ …, twigMass weight w …) * (3 * ↑ε) + ∑ i ∈ range (pile_length bough_twigs (view_bough w)), (↑(twig_noise …) + 2) ≤ 3 * ↑ε + ↑(bough_noise (view_bough w))
  · grw [room]
    --> ⊢ 1 * (3 * ↑ε) + … ≤ …
    simp [bough_noise]

/-- The blend of a view is its own twist, times its own three curves. -/
theorem near_blend (hq : q < 2) (wired : view_wired m w q = 1) :
    Near (word 7 (view_blend w + q)) ((listedTwist c x y t (view_twist w) * .I ^ q).re *
      ∏ s ∈ range 3, v (triple_corner (w % 6) s) (tree_curve (w / 6) s)) 1 (4 * ε + 6) := by
  obtain ⟨-, blend, sides, -⟩ := of_flag wired
  --> blend : blend_wired m (view_blend w + q) (2 * view_twist w + q) 1 = 1
  --> sides : ∀ s < 3, tier_has m (triple_corner (w % 6) s) (tree_curve (w / 6) s) = 1 ∧ blend_curve (view_blend w + q) (triple_corner (w % 6) s) = tree_curve (w / 6) s
  obtain ⟨listed, turn, eq, whole⟩ := of_flag blend
  --> listed : tier_has m 7 (view_blend w + q) = 1;  turn : tier_has m 6 (2 * view_twist w + q) = 1
  --> eq : blend_twist (view_blend w + q) = 2 * view_twist w + q
  --> whole : blend_whole (view_blend w + q) = 1
  have side (s) (hs : s < 3 := by simp) := h.curves s hs (blend_curve (view_blend w + q) s) <| by
    --> s : ℕ;  hs : s < 3  ⊢ tier_has m s (blend_curve (view_blend w + q) s) = 1
    obtain ⟨r, hr, rfl⟩ := mem_image.1 ((image_triple_corner w).ge (mem_range.2 hs))
    --> r : ℕ;  hr : r ∈ range 3;  hs : triple_corner (w % 6) r < 3
    --> ⊢ tier_has m (triple_corner (w % 6) r) (blend_curve (view_blend w + q) (triple_corner (w % 6) r)) = 1
    simp only [sides r (mem_range.1 hr)]
  --> side : ∀ (s : ℕ), autoParam (s < 3) near_blend._auto_1_1 → Near (word s (blend_curve (view_blend w + q) s)) (v s (blend_curve (view_blend w + q) s)) 1 ↑ε
  rw [h.blends _ listed, blendWord, eq, whole, ite_eq_right one_ne_zero,
    ← prod_below_congr rfl fun s hs => congrArg _ (sides s hs).2,
    prod_triple_corner w fun s => v s (blend_curve _ s)]
  --> ⊢ Near ((fun s a => fixed_times a (word s (blend_curve (view_blend w + q) s))) 0 ((fun s a => fixed_times a (word s (blend_curve (view_blend w + q) s))) 1 ((fun s a => fixed_times a (word s (blend_curve (view_blend w + q) s))) 2 (word 6 (2 * view_twist w + q))))) (… * ∏ s ∈ range 3, v s (blend_curve (view_blend w + q) s)) 1 (4 * ↑ε + 6)
  exact ((((h.twists _ q hq turn).times (side 2)).times (side 1)).times (side 0)).mono
    (by simp only [prod_range_succ, prod_range_zero]; ring) (by simp) (by linarith)

/-- The whole view is the product of those two complex numbers. -/
theorem near_turned (hq : q < 2) (room : viewMass weight w ≤ 1)
    (wired : ∀ r < 2, tier_has m 8 (2 * w + r) = 1 ∧ view_wired m w r = 1)
    (small : ‖viewValue c x y t w (slotWeight weight w) v‖ ≤ 1) :
    Near (turnedWord word w q) (viewValue c x y t w (slotWeight weight w) v * .I ^ q).re 1
      (14 * ε + 2 * bough_noise (view_bough w) + 16 : ℕ) := by
  have turns (r hr) := h.near_blend hr (wired r hr).2
  --> turns : ∀ r < 2, Near (word 7 (view_blend w + r)) ((listedTwist c x y t (view_twist w) * Complex.I ^ r).re * ∏ s ∈ range 3, v (triple_corner (w % 6) s) (tree_curve (w / 6) s)) 1 (4 * ↑ε + 6)
  simp +contextual only [turnedWord, fixedDot, fixed_dot_eq, h.views, wired, digit_eq]
  --> ⊢ Near (2 * fixed_one - fixed_sum 2 (∑ i ∈ range 2, fixed_minus (viewWord word w i) (fixed_signed (i - q) (word 7 (view_blend w + if i = 0 then q else 1 - q))))) … 1 …
  refine (near_sum (δ := 0) (fun r hr => (h.near_view hr (wired r hr).2 room).minus
    ((turns (if r = 0 then q else 1 - q) (by grind only)).signed (r - q)))
    (by grw [abs_neg, Complex.abs_re_le_norm]; simpa using small) le_rfl ?_).neg.mono (neg_neg _)
    le_rfl (by simp; /-> ⊢ 2 * (3 * ↑ε) + 2 * ↑(bough_noise (view_bough w)) + (2 * (4 * ↑ε) + 2 * 6) + 2 * 2 ≤ 14 * ↑ε + 2 * ↑(bough_noise (view_bough w)) + 16 -/ linarith)
  simp only [viewValue, viewSum, twist_bud h.hρ h.ht, ← mul_assoc _ _ (listedTwist ..),
    ← sum_mul (range (view_buds w)), ← Complex.ofReal_prod]
  generalize (range (view_buds w)).sum (M := ℂ) _ = Z, (range 3).prod (M := ℝ) _ = sides
  --> Z : ℂ;  sides : ℝ
  --> ⊢ |∑ i ∈ range 2, -((Z * Complex.I ^ i).re * if i - q = 0 then (listedTwist c x y t (view_twist w) * Complex.I ^ if i = 0 then q else 1 - q).re * sides else -((listedTwist c x y t (view_twist w) * Complex.I ^ if i = 0 then q else 1 - q).re * sides)) - -(Z * listedTwist c x y t (view_twist w) * ↑sides * Complex.I ^ q).re| ≤ 0 / ↑fixed_one
  interval_cases q <;> simp [sum_range_succ] <;> ring

end IsNode

/-- **The noise of a part.** -/
theorem CircuitFacts.near_part (h : CircuitFacts) (wired : part_wired z = 1)
    (node : IsNode (part_tier z) weight zoom feed word v c x y t ε) (pos : 0 < zoom z)
    (zoomed : pileSum part_feeds z (|feed ·|) ≤ zoom z)
    (room : ∀ w, view_wired (part_tier z) w 0 = 1 →
      ‖viewValue c x y t w (slotWeight weight w) v‖ ≤ viewMass weight w ∧ viewMass weight w ≤ 1)
    (parity : part_parity z < 2) :
    Near (word 9 z) (partSum z feed fun w => viewValue c x y t w (slotWeight weight w) v) (zoom z)
      (partNoise zoom feed ε z) := by
  obtain ⟨-, has, feeds⟩ := of_flag wired
  --> has : tier_has (part_tier z) 9 z = 1
  --> feeds : ∀ i < pile_length part_feeds z, pile_owner part_feeds (pile_start part_feeds z + i) = z ∧ ∀ q < 2, tier_has (part_tier z) 8 (2 * (feed_source (pile_start part_feeds z + i) / 4) + q) = 1
  have fits := node.fits z has
  --> fits : fixed_distance (word 9 z) fixed_one < fixed_one
  simp +contextual only [node.parts z has, partWord, pileSum, feeds] at fits ⊢
  --> fits : fixed_distance (fixed_multiple (zoom z) (fixed_total (pile_length part_feeds z) (∑ i ∈ range (pile_length part_feeds z), fixed_times (fixed_round (feed (pile_start part_feeds z + i) / ↑(zoom z))) (turnedWord word (feed_source (pile_start part_feeds z + i) / 4) (part_parity z)) / 16))) fixed_one < fixed_one
  --> ⊢ Near (fixed_multiple (zoom z) (fixed_total (pile_length part_feeds z) (∑ i ∈ range (pile_length part_feeds z), fixed_times (fixed_round (feed (pile_start part_feeds z + i) / ↑(zoom z))) (turnedWord word (feed_source (pile_start part_feeds z + i) / 4) (part_parity z)) / 16))) … (↑(zoom z)) (partNoise zoom feed ε z)
  choose small room using fun i hi => room _ (h.feed_wired (k := i) wired hi two_pos).2
  --> small : ∀ i < pile_length part_feeds z, ‖viewValue c x y t (feed_source (pile_start part_feeds z + i) / 4) (slotWeight weight (feed_source (pile_start part_feeds z + i) / 4)) v‖ ≤ viewMass weight (feed_source (pile_start part_feeds z + i) / 4)
  --> room : ∀ i < pile_length part_feeds z, viewMass weight (feed_source (pile_start part_feeds z + i) / 4) ≤ 1
  have all := Fits.total fun i hi =>
    ((fits_round (feed (pile_start part_feeds z + i) / zoom z)).times <| node.near_turned parity
      (room i hi) (fun _ => h.feed_wired wired hi) ((small i hi).trans (room i hi))).absolute
  simp only [abs_div, Nat.abs_cast, ← sum_div] at all
  rw [pileSum, ← div_le_one (by positivity)] at zoomed
  --> zoomed : (∑ i ∈ range (pile_length part_feeds z), |feed (pile_start part_feeds z + i)|) / ↑(zoom z) ≤ 1
  refine ((all.near zoomed).multiple fits).mono ?_ (by grw [zoomed, mul_one]) (le_of_eq ?_)
  --> ⊢ ↑(zoom z) * ∑ i ∈ range (pile_length part_feeds z), feed (pile_start part_feeds z + i) / ↑(zoom z) * (viewValue c x y t … (slotWeight weight (feed_source (pile_start part_feeds z + i) / 4)) v * Complex.I ^ part_parity z).re = partSum z feed …
  all_goals
    simp only [mul_zero, zero_add, mul_sum]
    exact sum_congr rfl fun _ _ => by push_cast; field

end

end Jellium.Triangle

end Triangle.CircuitFacts

section Triangle.MeshFacts

/-! # From the nodes to the coefficients

On each patch, each tier of the circuit is evaluated on a *mesh* of Chebyshev's nodes. Here we bound
the noise of what goes into the circuit, and of the transform that follows it. A node's `geometry`
lists Chebyshev's angles for the three sides, then the two bearings, and then the three bases. -/

open Finset Numerics Real

namespace Jellium.Triangle

open Calculus

attribute [local congr] sum_below_congr
-- Unfolding these to compare two terms can take for ever.
attribute [local irreducible] fixed_times fixed_sum fixed_round fixed_cos fixed_minus

noncomputable section

/-- The assertions about meshes, and those before them. -/
structure MeshFacts : Prop where
  circuit : CircuitFacts
  chart : ChartFacts
  sheaves : ∀ w < 6 * tree_count, ∀ i < view_buds w, sheaf_fits w (view_bud w i) = 1
  lebesgue : ∀ n < cheb_most + 1, cheb_lebesgue n (cheb_constant n) = 1
  nodes : ∀ p < patch_count, ∀ m < tier_count, ∀ d < 3,
    0 < mesh_nodes p m d ∧ mesh_whole p m d ≤ cheb_most

variable {c i j k n q : ℕ} {x y t ε : ℝ}

/-! ## Curves and twists -/

/-- A series of `n` of Chebyshev's polynomials. -/
def curveWord (n : ℕ) (rounded : ℕ → ℕ) (angle : ℕ) : ℕ :=
  fixedDot n rounded fun k => fixed_cos (k * angle) 0 0

theorem near_curveWord {rounded : ℕ → ℕ} (room : ∑ k ∈ range n, |fixed_value (rounded k)| ≤ 1) :
    Near (curveWord n rounded (fixed_angle (arccos x))) (chebSum n (fixed_value <| rounded ·) x) 1
      (∑ k ∈ range n, (|fixed_value (rounded k)| * (110 + k * 4) + 2)) := by
  have wave (k : ℕ) :
      Near (fixed_cos (k * fixed_angle (arccos x)) 0 0) (cos (k * arccos x)) 1 (110 + k * 4) := by
    simpa using near_waves (n := 1) (up := k) (down := 0) (θ := fun _ => arccos x)
      (fun _ _ => ⟨arccos_nonneg x, by linarith [arccos_le_pi x, pi_pos]⟩) le_rfl 0
  rw [curveWord, fixedDot, fixed_dot_eq]
  --> ⊢ Near (2 * fixed_one - fixed_sum n (∑ i ∈ range n, fixed_minus (rounded i) (fixed_cos (i * fixed_angle (arccos x)) 0 0))) … 1 …
  exact ((Fits.sum fun k _ => ((fits_self _).minus (wave k)).absolute).near room).neg.mono
    (by simp [chebSum]) room (by simp)

/-- Half `q` of the twist `h`. -/
def twistWord (geometry : ℕ → ℕ) (h q : ℕ) : ℕ :=
  letI angle down := ∑ v ∈ range 2, twist_turns h down v * geometry (v + 3)
  letI power v := fixed_power (geometry (v + 5)) (twist_power h v)
  fixed_times (fixed_times (fixed_times (power 0) (power 1)) (power 2))
    (fixed_cos (angle 0) (angle 1) q)

/-- The noise of a twist, which is three powers times a cosine. -/
theorem near_twistWord {geometry : ℕ → ℕ} (hx : x ∈ Set.Icc 0 1) (hy : y ∈ Set.Icc 0 1)
    (ht : t ∈ Set.Icc (-1) 1) (pos : 0 ≤ t)
    (angles : ∀ v < 2, geometry (v + 3) = fixed_angle (arccos (cosine v (ratio c x y) t) + v * π))
    (bases : ∀ v, geometry (v + 5) = fixed_round (base c v x y t)) (h q : ℕ) :
    Near (twistWord geometry h q) (listedTwist c x y t h * .I ^ q).re 1 (twist_noise h) := by
  have hρ : ratio c x y ∈ Set.Icc 0 1 := chartMonomial_mem hx hy
  have arg (v hv) := arg_slant (v := v) hv hρ ht pos
  --> arg : ∀ v < 2, (slant v (ratio c x y) t).arg = arccos (cosine v (ratio c x y) t)
  have power (v) := near_power (base_mem (c := c) (v := v) hx hy ht) (twist_power h v)
  --> power : ∀ (v : ℕ), Near (fixed_power (fixed_round (base c v x y t)) (twist_power h v)) (base c v x y t ^ twist_power h v) 1 (3 * ↑(twist_power h v))
  rw [listedTwist, twist, phase_eq hρ ht, show .I = cis (π / 2) by simp [Complex.ext_iff], cis_pow,
    mul_assoc, ← cis_add, Complex.re_ofReal_mul, cis_re]
  --> ⊢ Near (twistWord geometry h q) ((∏ v ∈ range 3, base c v x y t ^ twist_power h v) * cos (∑ v ∈ range 2, (↑(twist_turns h 0 v) - ↑(twist_turns h 1 v)) * bearing v (ratio c x y) t + ↑q * (π / 2))) 1 ↑(twist_noise h)
  simp +contextual only [twistWord, angles, bases, bearing, arg]
  refine ((((power 0).times (power 1)).times (power 2)).times <| near_waves
    (fun v hv => ⟨add_nonneg (arccos_nonneg _) (by positivity), ?_⟩)
    (sum_le_sum fun _ _ => abs_sub _ _) q).mono (by simp [prod_range_succ]) (by simp) ?_
  --> v : ℕ;  hv : v < 2  ⊢ arccos (cosine v (ratio c x y) t) + ↑v * π ≤ 2 * π
  · grw [arccos_le_pi, Nat.le_of_lt_succ hv]
    --> ⊢ π + ↑1 * π ≤ 2 * π
    simp [two_mul]
  --> ⊢ 3 * ↑(twist_power h 0) + 1 * (3 * ↑(twist_power h 1)) + 2 + 1 * 1 * (3 * ↑(twist_power h 2)) + 2 + 1 * 1 * 1 * (110 + (∑ i ∈ range 2, (|↑(twist_turns h 0 i)| + |↑(twist_turns h 1 i)|)) * 4) + 2 ≤ ↑(twist_noise h)
  · simp [twist_noise, sum_range_succ]
    --> ⊢ 3 * ↑(twist_power h 0) + 3 * ↑(twist_power h 1) + 2 + 3 * ↑(twist_power h 2) + 2 + (110 + (↑(twist_turns h 0 0) + ↑(twist_turns h 1 0) + (↑(twist_turns h 0 1) + ↑(twist_turns h 1 1))) * 4) + 2 ≤ 116 + (↑(twist_turns h 0 0) + ↑(twist_turns h 1 0) + (↑(twist_turns h 0 1) + ↑(twist_turns h 1 1))) * 4 + (3 * ↑(twist_power h 0) + 3 * ↑(twist_power h 1) + 3 * ↑(twist_power h 2))
    linarith

/-! ## The transform -/

/-- Rounding a mean down costs one unit. -/
theorem near_mean {a : ℕ → ℕ} {x : ℕ → ℝ} (pos : 0 < n) (h : ∀ i < n, Near (a i) (x i) 1 ε) :
    Near ((∑ i ∈ range n, a i) / n) ((∑ i ∈ range n, x i) / n) 1 (ε + 1) := by
  have mean {f : ℕ → ℝ} {B} (h : ∀ i < n, |f i| ≤ B) : |(∑ i ∈ range n, f i) / n| ≤ B := by
    grw [abs_div, abs_sum_le_sum_abs, sum_le_sum fun i hi => h i (mem_range.1 hi)]
    --> ⊢ (∑ i ∈ range n, B) / |↑n| ≤ B
    simp [pos.ne']
  refine ⟨Nat.div_le_of_le_mul ((sum_le_sum fun i hi => (h i (mem_range.1 hi)).le).trans (by simp)),
    mean (h · · |>.size), ?_⟩
  --> ⊢ |fixed_value ((∑ i ∈ range n, a i) / n) - (∑ i ∈ range n, x i) / ↑n| ≤ (ε + 1) / ↑fixed_one
  have floor := Nat.abs_floor_sub_le (a := ((∑ i ∈ range n, a i : ℕ) / n : ℝ)) (by positivity)
  --> floor : |↑⌊↑(∑ i ∈ range n, a i) / ↑n⌋₊ - ↑(∑ i ∈ range n, a i) / ↑n| ≤ 1
  have error := mean (h · · |>.error)
  --> error : |(∑ i ∈ range n, (fixed_value (a i) - x i)) / ↑n| ≤ ε / ↑fixed_one
  rw [Nat.floor_div_eq_div] at floor
  --> floor : |↑((∑ i ∈ range n, a i) / n) - ↑(∑ i ∈ range n, a i) / ↑n| ≤ 1
  simp [fixed_value_eq, cast_fixed_one, ← sum_div, sub_div, pos.ne', div_right_comm _ (2 ^ 56 : ℝ),
    abs_le] at floor error ⊢
  --> floor : (∑ x ∈ range n, ↑(a x)) / ↑n ≤ ↑((∑ i ∈ range n, a i) / n) + 1 ∧ ↑((∑ i ∈ range n, a i) / n) ≤ 1 + (∑ x ∈ range n, ↑(a x)) / ↑n
  --> error : (∑ x_1 ∈ range n, x x_1) / ↑n ≤ (∑ i ∈ range n, ↑(a i)) / ↑n / 2 ^ 56 - 1 + ε / 2 ^ 56 ∧ (∑ i ∈ range n, ↑(a i)) / ↑n / 2 ^ 56 ≤ ε / 2 ^ 56 + (∑ x_1 ∈ range n, x x_1) / ↑n + 1
  --> ⊢ (∑ i ∈ range n, x i) / ↑n ≤ ↑((∑ i ∈ range n, a i) / n) / 2 ^ 56 - 1 + (ε + 1) / 2 ^ 56 ∧ ↑((∑ i ∈ range n, a i) / n) / 2 ^ 56 ≤ (ε + 1) / 2 ^ 56 + (∑ i ∈ range n, x i) / ↑n + 1
  constructor <;> linarith

/-- Half the coefficient `k` for `whole` nodes, from the values at `n` of them. -/
def chebMean (whole n k : ℕ) (a : ℕ → ℕ) : ℕ :=
  (∑ i ∈ range n, fixed_minus (cheb_rounded (cheb_row whole k + i)) (a i)) / n

theorem near_chebMean {whole : ℕ} {a : ℕ → ℕ} {x : ℕ → ℝ} (most : whole ≤ cheb_most)
    (le : 0 < n ∧ n ≤ whole ∧ k < whole) (h : ∀ i < n, Near (a i) (x i) 1 ε) :
    Near (chebMean whole n k a) ((∑ i ∈ range n, nodeWeight whole k i * whole / 2 * x i) / n) 1
      (ε + 3 + 1) := near_mean le.1 fun i hi => by
  --> ⊢ Near (fixed_minus (cheb_rounded (cheb_row whole k + i)) (a i)) (nodeWeight whole k i * ↑whole / 2 * x i) 1 (ε + 3)
  have small : |-(nodeWeight whole k i * whole / 2)| ≤ 1 := by
    rw [abs_neg, nodeWeight, mul_right_comm, div_mul_cancel₀ _ (mod_cast by omega)]
    --> ⊢ |(if k = 0 then 1 else 2) * cos (↑k * nodeAngle whole i) / 2| ≤ 1
    grw [abs_div, abs_mul, abs_cos_le_one]
    --> ⊢ |if k = 0 then 1 else 2| * 1 / |2| ≤ 1
    split <;> norm_num
  simp only [cheb_rounded, cheb_row, digit_eq (show i < cheb_most by omega),
    digit_eq (show k < cheb_most by omega)]
  --> ⊢ Near (fixed_minus (if k < whole ∧ i < whole then fixed_round (-(cheb_weight whole k i * ↑whole / 2)) else 0) (a i)) … 1 (ε + 3)
  rw [ite_eq_left (by omega)]
  --> ⊢ Near (fixed_minus (fixed_round …) (a i)) … 1 (ε + 3)
  exact (((near_round small).mono rfl small le_rfl).minus (h i hi)).mono (by simp) (by simp)
    (by linarith)

/-- An eighth of `cubeCoeff`. -/
def roundedCoeff (N : ℕ → ℕ) (q : ℕ) (a : ℕ → ℕ → ℕ → ℕ) (i j k : ℕ) : ℕ :=
  chebMean (2 * N 2) (N 2) (2 * k + q) fun t => chebMean (N 1) (N 1) j fun y =>
    chebMean (N 0) (N 0) i (a · y t)

/-- The transform costs four units along each axis. -/
theorem near_roundedCoeff {N : ℕ → ℕ} {a : ℕ → ℕ → ℕ → ℕ} (hq : q < 2) (hi : i < N 0) (hj : j < N 1)
    (hk : k < N 2) (most : ∀ d < 3, unfolded N d ≤ cheb_most)
    (le : ∀ x < N 0, ∀ y < N 1, ∀ t < N 2, a x y t ≤ 2 * fixed_one) :
    Near (roundedCoeff N q a i j k) (cubeCoeff N q (fixed_value <| a · · ·) i j k / 8) 1 12 := by
  refine (near_chebMean (whole := 2 * N 2) (most 2 (by simp)) (by omega) fun t ht =>
    near_chebMean (whole := N 1) (most 1 (by simp)) (by omega) fun y hy =>
    near_chebMean (whole := N 0) (most 0 (by simp)) (by omega) fun x hx =>
    near_self (le x hx y hy t ht)).mono ?_ le_rfl (by norm_num)
  --> ⊢ (∑ i_1 ∈ range (N 2), nodeWeight (2 * N 2) (2 * k + q) i_1 * ↑(2 * N 2) / 2 * ((∑ i_2 ∈ range (N 1), nodeWeight (N 1) j i_2 * ↑(N 1) / 2 * ((∑ i_3 ∈ range (N 0), nodeWeight (N 0) i i_3 * ↑(N 0) / 2 * fixed_value (a i_3 i_2 i_1)) / ↑(N 0))) / ↑(N 1))) / ↑(N 2) = … / 8
  push_cast [cubeCoeff, gridSum, mul_sum, sum_div, Nat.mod_eq_of_lt hq]
  --> ⊢ ∑ i_1 ∈ range (N 2), ∑ i_2 ∈ range (N 1), ∑ i_3 ∈ range (N 0), … * (2 * ↑(N 2)) / 2 * (nodeWeight (N 1) j i_2 * ↑(N 1) / 2 * (… / ↑(N 0)) / ↑(N 1)) / ↑(N 2) = ∑ i_1 ∈ range (N 0), ∑ i_2 ∈ range (N 1), ∑ i_3 ∈ range (N 2), nodeWeight (N 0) i i_1 * (nodeWeight (N 1) j i_2 * (2 * nodeWeight (2 * N 2) (2 * k + q) i_3 * fixed_value (a i_1 i_2 i_3))) / 8
  rw [sum_comm, sum_comm_cycle]
  --> ⊢ ∑ z ∈ range (N 0), ∑ x ∈ range (N 1), ∑ y ∈ range (N 2), nodeWeight (2 * N 2) (2 * k + q) y * (2 * ↑(N 2)) / 2 * (nodeWeight (N 1) j x * ↑(N 1) / 2 * (nodeWeight (N 0) i z * ↑(N 0) / 2 * fixed_value (a z x y) / ↑(N 0)) / ↑(N 1)) / ↑(N 2) = …
  have := hi.pos; have := hj.pos; have := hk.pos
  --> this✝¹ : 0 < N 0;  this✝ : 0 < N 1;  this : 0 < N 2
  congr! 3
  --> a✝² : i✝² < N 0;  a✝¹ : i✝¹ < N 1;  a✝ : i✝ < N 2
  --> ⊢ nodeWeight (2 * N 2) (2 * k + q) i✝ * (2 * ↑(N 2)) / 2 * (nodeWeight (N 1) j i✝¹ * ↑(N 1) / 2 * (nodeWeight (N 0) i i✝² * ↑(N 0) / 2 * fixed_value (a i✝² i✝¹ i✝) / ↑(N 0)) / ↑(N 1)) / ↑(N 2) = nodeWeight (N 0) i i✝² * (nodeWeight (N 1) j i✝¹ * (2 * nodeWeight (2 * N 2) (2 * k + q) i✝ * fixed_value (a i✝² i✝¹ i✝))) / 8
  field

end

end Jellium.Triangle

end Triangle.MeshFacts

section Triangle.Proxy

/-! # Polynomials in place of the curves

On a patch, we divide each curve by a height and each view by a load. Then we replace the curves by
polynomials, and round the weights. It does not matter how the checker finds this *proxy*. It is a
sum of products, so the same sum of products of bounds gives its size on the patch, and its distance
from the exact view. Its ears give its size on Bernstein's ellipses. -/

open Finset Numerics Real
open scoped ComplexConjugate

namespace Jellium.Triangle

open Calculus

/-! ## The errors of sums of products -/

/-- The size of `y` is at most `B`, and `E` also covers its distance from `x`. -/
structure Shadows (x y : ℂ) (B E : ℝ) : Prop where
  size : ‖y‖ ≤ B
  error : ‖x - y‖ ≤ E - B

namespace Shadows

theorem real {x y B δ : ℝ} (size : |y| ≤ B) (error : |x - y| ≤ δ) : Shadows x y B (B + δ) :=
  ⟨by simpa, by simpa [← Complex.ofReal_sub]⟩

theorem mul {x y x' y' : ℂ} {B E B' E' : ℝ} (h : Shadows x y B E) (h' : Shadows x' y' B' E') :
    Shadows (x * x') (y * y') (B * B') (E * E') := by
  refine ⟨norm_mul_le_of_le h.size h'.size, ?_⟩
  --> ⊢ ‖x * x' - y * y'‖ ≤ E * E' - B * B'
  convert norm_add_le_of_le (norm_mul_le_of_le h.error (norm_add_le_of_le h'.error h'.size))
    (norm_mul_le_of_le h.size h'.error) using 1 <;> ring_nf

variable {n : ℕ} {x y : ℕ → ℂ} {B E : ℕ → ℝ} (h : ∀ i < n, Shadows (x i) (y i) (B i) (E i))
include h

theorem sum : Shadows ((range n).sum x) ((range n).sum y) ((range n).sum B) ((range n).sum E) :=
  ⟨norm_sum_le_of_le _ fun i hi => (h i (mem_range.1 hi)).size,
    by simpa using norm_sum_le_of_le _ fun i hi => (h i (mem_range.1 hi)).error⟩

theorem prod :
    Shadows ((range n).prod x) ((range n).prod y) ((range n).prod B) ((range n).prod E) := by
  induction n with
  --> h : ∀ i < 0, Shadows (x i) (y i) (B i) (E i)
  --> ⊢ Shadows ((range 0).prod x) ((range 0).prod y) ((range 0).prod B) ((range 0).prod E)
  | zero => constructor <;> simp
  --> ih : (∀ i < n, Shadows (x i) (y i) (B i) (E i)) → Shadows ((range n).prod x) ((range n).prod y) ((range n).prod B) ((range n).prod E)
  --> h : ∀ i < n + 1, Shadows (x i) (y i) (B i) (E i)
  --> ⊢ Shadows ((range (n + 1)).prod x) ((range (n + 1)).prod y) ((range (n + 1)).prod B) ((range (n + 1)).prod E)
  | succ n ih => simpa only [prod_range_succ] using (ih (by grind)).mul (h n n.lt_succ_self)

end Shadows

/-! ## The proxy -/

attribute [local congr] prod_below_congr sum_below_congr

noncomputable section

/-- The curve `k` with floats for its coefficients, in terms of waves that all curves share. -/
def patchSample (p s k : ℕ) (ξ : ℝ) : ℝ :=
  letI right := 3 * curve_grade k 0 + curve_grade k 1
  letI wave (l : ℕ) :=
    cos ((l - curve_highest) * sideAngle (patch_chart p) s ξ + (right % 2 : ℕ) * (π / 2))
  (-1) ^ (right / 2) * (∑ l ∈ range (curve_grade k 3 + 1),
      curve_coeff k l * wave (curve_highest - curve_grade k 3 + 2 * l)) *
    (1 / √√(1 + ξ ^ 2)) ^ curve_grade k 2 / patch_height p s k

/-- The exact weight of a slot. -/
def scaledSlot (p w g k i : ℕ) : ℝ :=
  letI height far n := patch_height p (view_side w far) (group_curve (view_run w far) g + n)
  slot_coeff (group_slot (view_run w 0) g k i) * height 0 i * (height 1 k / view_load p w)

/-- The exact view, divided by its load and by the heights of its own three curves. -/
def scaledView (p : ℕ) (x y t : ℝ) (w : ℕ) : ℂ :=
  viewValue (patch_chart p) (patch_point p 0 x) (patch_point p 1 y) (patch_point p 2 t) w
    (scaledSlot p w) fun s k =>
      curve (curveProfile k) (patch_chart p) s (patchSide p s x y t) / patch_height p s k

variable {d k m p s w z : ℕ} {x y t : ℝ}

theorem patch_height_pos (p s k : ℕ) : 0 < patch_height p s k := exp_pos _

theorem exactView_eq :
    exactView (patch_chart p) (patch_point p 0 x) (patch_point p 1 y) (patch_point p 2 t) w =
    (view_load p w * ∏ s ∈ range 3, patch_height p (triple_corner (w % 6) s) (tree_curve (w / 6) s)
      : ℝ) * scaledView p x y t w := by
  have load : view_load p w ≠ 0 := exp_ne_zero _
  push_cast [exactView, scaledView, viewValue, viewSum, groupSum, scaledSlot, patchSide, sum_mul,
    mul_sum, prod_range_succ, prod_range_zero]
  congr! 3
  --> a✝² : i✝² < view_buds w;  a✝¹ : i✝¹ < group_size (view_run w 1) (bud_group (view_bud w i✝²))
  --> a✝ : i✝ < group_size (view_run w 0) (bud_group (view_bud w i✝²))  ⊢ (long)
  field (disch := simp [load, (patch_height_pos ..).ne'])

/-- The shared waves do add up to the curve. -/
theorem patchSample_eq (le : curve_grade k 3 ≤ curve_highest) (ξ : ℝ) :
    patchSample p s k ξ = curve {curveProfile k with coeff := curve_coeff k} (patch_chart p) s ξ /
      patch_height p s k := by
  rw [patchSample, mul_sum]
  --> ⊢ (∑ i ∈ range (curve_grade k 3 + 1), (-1) ^ ((3 * curve_grade k 0 + curve_grade k 1) / 2) * (curve_coeff k i * (fun l => cos ((↑l - ↑curve_highest) * sideAngle (patch_chart p) s ξ + ↑((3 * curve_grade k 0 + curve_grade k 1) % 2) * (π / 2))) (curve_highest - curve_grade k 3 + 2 * i))) * (1 / √√(1 + ξ ^ 2)) ^ curve_grade k 2 / patch_height p s k = …
  refine congr($(sum_congr rfl fun l _ => ?_) * _ / _)
  --> l : ℕ;  x✝ : l ∈ range (curve_grade k 3 + 1)
  --> ⊢ … * (curve_coeff k l * … (curve_highest - curve_grade k 3 + 2 * l)) = ….coeff l * cos ((2 * ↑l - ↑(let __src := curveProfile k; { spin := __src.spin, order := __src.order, degree := __src.degree, coeff := curve_coeff k }).degree) * sideAngle (patch_chart p) s ξ - ↑(let __src := curveProfile k; { spin := __src.spin, order := __src.order, degree := __src.degree, coeff := curve_coeff k }).spin * (π / 2))
  have right := congr(($((3 * curve_grade k 0 + curve_grade k 1).div_add_mod 2) : ℝ))
  --> right : ↑(2 * ((3 * curve_grade k 0 + curve_grade k 1) / 2) + (3 * curve_grade k 0 + curve_grade k 1) % 2) = ↑(3 * curve_grade k 0 + curve_grade k 1)
  rw [mul_left_comm, ← cos_add_nat_mul_pi, ← cos_sub_nat_mul_two_pi _ (curve_grade k 0)]
  --> ⊢ curve_coeff k l * cos ((↑… - ↑curve_highest) * sideAngle (patch_chart p) s ξ + ↑((3 * curve_grade k 0 + curve_grade k 1) % 2) * (π / 2) + ↑((3 * curve_grade k 0 + curve_grade k 1) / 2) * π - ↑(curve_grade k 0) * (2 * π)) = …
  refine congr(_ * cos $(?_))
  --> ⊢ … - ↑(curve_grade k 0) * (2 * π) = … - …
  push_cast [le, curveProfile] at right ⊢
  --> right : 2 * ↑… + ↑(… % 2) = 3 * ↑(curve_grade k 0) + ↑(curve_grade k 1)
  --> ⊢ (↑curve_highest - ↑(curve_grade k 3) + 2 * ↑l - ↑curve_highest) * sideAngle (patch_chart p) s ξ + … + … - ↑(curve_grade k 0) * (2 * π) = (2 * ↑l - ↑(curve_grade k 3)) * sideAngle (patch_chart p) s ξ - (↑(curve_grade k 0) - ↑(curve_grade k 1)) * (π / 2)
  linear_combination π / 2 * right

/-- What the checker guesses on the patch `p`, in fixed point. -/
structure Proxy (p : ℕ) where
  /-- The coefficients of the polynomial, for each side and curve. -/
  rounded : ℕ → ℕ → ℕ → ℕ
  weight : ℕ → ℕ

namespace Proxy

variable (P : Proxy p)

/-- A coefficient of the polynomial that replaces the curve `k` on side `s`. -/
def term (s k l : ℕ) : ℝ := fixed_value (P.rounded s k l)

/-- That polynomial. -/
def curve (x y t : ℝ) (s k : ℕ) : ℝ :=
  chebSum (patch_length p s k) (P.term s k) (side_position p s (patchSide p s x y t))

/-- What replaces `scaledView`. -/
def view (x y t : ℝ) (w : ℕ) : ℂ := viewValue (patch_chart p) (patch_point p 0 x)
  (patch_point p 1 y) (patch_point p 2 t) w (slotWeight P.weight w) (P.curve x y t)

/-- The part `z`, with the rows scaled. -/
def part (z : ℕ) (x y t : ℝ) : ℝ := partSum z (feed_size p) (P.view x y t)

/-- A bound on the error of a curve. -/
def defect (s k : ℕ) : ℝ :=
  letI n := patch_samples p
  letI series l := ∑ i ∈ range n, nodeWeight n l i *
    patchSample p s k (side_point p s (cos (nodeAngle n i)))
  curve_residue k / patch_height p s k +
    (chebError n (sample_depth p s) * (curve_bound k (sample_reach p s) / patch_height p s k) +
      ∑ l ∈ range n, |series l - if l < patch_length p s k then P.term s k l else 0|)

/-- The mean size of the ear `e` around the ellipse of axis `d`. -/
def earSize (d e : ℕ) : ℝ :=
  letI size i := seriesSize p (i % 3) (patch_length p (i % 3) (i / 3)) (P.term (i % 3) (i / 3))
  letI b := ear_factor e 2
  zoneMean d (size (ear_factor e 0)) (size (ear_factor e 1)) fun zone =>
    stem_twist p b zone * ∏ s ∈ range 3, size (3 * stem_curve b s + s) zone

/-- Three bounds are for the ellipses, and one for the patch. The last adds the error. These are for
the far curve `k` of a group, in units of the last place. -/
def strandBound (d w g k : ℕ) : ℝ :=
  letI near := range (group_size (view_run w 0) g)
  letI size i := fixed_distance (P.weight (slotPlace w g k i)) fixed_one
  letI flaw i := |fixed_one * (scaledSlot p w g k i + 1) - P.weight (slotPlace w g k i)|
  letI bound far n := 1 + P.defect (view_side w far) (group_curve (view_run w far) g + n)
  if d < 3 then ∑ i ∈ near, size i * P.earSize d (group_ears w g k + i) else
  if d = 3 then (∑ i ∈ near, size i : ℕ)
  else (∑ i ∈ near, (size i + flaw i) * bound 0 i) * bound 1 k

/-- The same for a view. -/
def viewBound (w d : ℕ) : ℝ :=
  (∑ l ∈ range (view_buds w), letI g := bud_group (view_bud w l)
    ∑ k ∈ range (group_size (view_run w 1) g), P.strandBound d w g k) / fixed_one *
  if d < 4 then 1
  else ∏ s ∈ range 3, (1 + P.defect (triple_corner (w % 6) s) (tree_curve (w / 6) s))

/-- The same for a part. -/
def partBound (z d : ℕ) : ℝ :=
  pileSum part_feeds z fun f => |feed_size p f| * P.viewBound (feed_source f / 4) d

theorem viewBound_three : P.viewBound w 3 = viewMass P.weight w := by
  simp [viewBound, strandBound, viewMass, viewSum, groupSum, slotWeight, abs_fixed_value, sum_div]

theorem viewBound_four : P.viewBound w 4 = viewSum w
    (fun g k i => letI a := slotWeight P.weight w g k i; |a| + |scaledSlot p w g k i - a|)
    (1 + P.defect · ·) 1 := by
  have error (x : ℝ) (a : ℕ) : |x - fixed_value a| = |fixed_one * (x + 1) - a| / fixed_one := by
    rw [show x - fixed_value a = (fixed_one * (x + 1) - a) / fixed_one by
      rw [fixed_value, cast_fixed_one]; ring, abs_div, Nat.abs_cast]
  simp [viewBound, strandBound, viewSum, groupSum, slotWeight, abs_fixed_value, error, ← add_div,
    div_mul_eq_mul_div, ← sum_div]

theorem part_neg (h : ChartFacts) (hp : p < patch_count) (parity : part_parity z < 2) (x y t : ℝ) :
    P.part z x y (-t) = (-1) ^ part_parity z * P.part z x y t := by
  have mirror (w) : P.view x y (-t) w = conj (P.view x y t w) := by
    simp [view, viewValue, viewSum, groupSum, twist, phase_neg, base, curve, patchSide, side,
      stretch, h.last_eq hp]
  simp only [part, partSum, pileSum, mirror]
  --> ⊢ ∑ i ∈ range (pile_length part_feeds z), feed_size p (pile_start part_feeds z + i) * ((starRingEnd ℂ) (P.view x y t (feed_source (pile_start part_feeds z + i) / 4)) * Complex.I ^ part_parity z).re = (-1) ^ part_parity z * ∑ i ∈ range (pile_length part_feeds z), feed_size p (pile_start part_feeds z + i) * (P.view x y t (feed_source (pile_start part_feeds z + i) / 4) * Complex.I ^ part_parity z).re
  interval_cases part_parity z <;> simp

/-- Each polynomial is at most one, and has little noise. -/
def CurvesPass : Prop := ∀ k < curve_count, ∀ s < 3, letI n := patch_length p s k
  n ≤ patch_samples p ∧ ∑ l ∈ range n, |P.term s k l| ≤ 1 ∧
    ∑ l ∈ range n, (|P.term s k l| * (110 + l * 4) + 2) ≤ patch_noise p

/-- What the checker knows about the curves of a proxy. -/
structure IsSampled : Prop extends MeshFacts where
  hp : p < patch_count
  degrees : ∀ k < curve_count, curve_grade k 3 ≤ curve_highest
  samples : 0 < patch_samples p ∧ ∀ s < 3,
    0 < sample_depth p s ∧ sample_reach p s < 1 ∧ side_centre p s * sample_reach p s < 1
  curves : P.CurvesPass

namespace IsSampled

variable {P} (h : P.IsSampled) (hx : x ∈ Set.Icc (-1) 1) (hy : y ∈ Set.Icc (-1) 1)
  (ht : t ∈ Set.Icc (-1) 1)
include h hx hy ht

/-- Along each axis, a part of the proxy continues to an ellipse, where `partBound` bounds it. -/
theorem mild_part (hd : d < 3) (wired : part_wired z = 1) :
    Mild (patch_depth p d) (along d (P.part z) x y t) (P.partBound z d) := by
  refine .sum fun f hf => .smul _ ?_
  --> f : ℕ;  hf : f < pile_length part_feeds z
  --> ⊢ Mild (patch_depth p d) (fun x_1 => (P.view (if 0 = d then x_1 else x) (if 1 = d then x_1 else y) (if 2 = d then x_1 else t) (feed_source (pile_start part_feeds z + f) / 4) * Complex.I ^ part_parity z).re) (P.viewBound (feed_source (pile_start part_feeds z + f) / 4) d)
  obtain ⟨hw, -⟩ := of_flag (h.circuit.feed_wired wired hf two_pos).2
  --> hw : feed_source (pile_start part_feeds z + f) / 4 < 6 * tree_count
  generalize feed_source _ / 4 = w at hw ⊢
  --> w : ℕ;  hw : w < 6 * tree_count
  --> ⊢ Mild (patch_depth p d) (fun x_1 => (P.view (if 0 = d then x_1 else x) (if 1 = d then x_1 else y) (if 2 = d then x_1 else t) w * Complex.I ^ part_parity z).re) (P.viewBound w d)
  simp only [view, viewValue, viewSum, groupSum, sum_mul, Complex.re_sum, viewBound, strandBound,
    hd, show d < 4 by omega, ite_true, mul_one, sum_div, mul_div_right_comm, ← abs_fixed_value]
  refine .sum fun l hl => .sum fun k hk => .sum fun i hi => ?_
  --> l : ℕ;  hl : l < view_buds w;  k : ℕ;  hk : k < group_size (view_run w 1) (bud_group (view_bud w l))
  --> i : ℕ;  hi : i < group_size (view_run w 0) (bud_group (view_bud w l))  ⊢ (long)
  obtain ⟨stem, ears⟩ := (of_flag (h.sheaves w hw l hl)).resolve_left hk.ne_bot
  --> stem : ∀ v < 3, stem_curve (sheaf_stem (group_sheaf (w % 6) (bud_group (view_bud w l)))) (triple_corner (w % 6) v) = tree_curve (w / 6) v ∧ stem_power (sheaf_stem (group_sheaf (w % 6) (bud_group (view_bud w l)))) v = bud_power w (view_bud w l) v ∧ stem_turns (sheaf_stem (group_sheaf (w % 6) (bud_group (view_bud w l)))) v = bud_paired w (view_bud w l) v
  --> ⊢ (long)
  choose own powers turns using stem
  --> own : ∀ v < 3, stem_curve (sheaf_stem (group_sheaf (w % 6) (bud_group (view_bud w l)))) (triple_corner (w % 6) v) = tree_curve (w / 6) v
  --> powers : ∀ v < 3, stem_power (sheaf_stem (group_sheaf (w % 6) (bud_group (view_bud w l)))) v = bud_power w (view_bud w l) v
  --> turns : ∀ v < 3, stem_turns (sheaf_stem (group_sheaf (w % 6) (bud_group (view_bud w l)))) v = bud_paired w (view_bud w l) v
  --> ⊢ (long)
  have lt (far) : view_side w far < 3 := triple_corner_lt ..
  have curves {s} (hs : s < 3) (k) :=
    h.chart.extends_chebSum h.hp hs (patch_length p s k) (P.term s k)
  --> curves : ∀ {s : ℕ}, s < 3 → ∀ (k : ℕ), Extends p (fun x y t => chebSum (patch_length p s k) (P.term s k) (side_position p s (patchSide p s x y t))) (seriesSize p s (patch_length p s k) (P.term s k))
  --> ⊢ (long)
  simp only [earSize, of_flag (ears k hk i hi), digit_eq (lt _)]
  conv => enter [3, 2, 4, zone]; rw [← prod_triple_corner w]
  simp +contextual only [own, digit_eq (triple_corner_lt ..)]
  convert (h.chart.mild_along h.hp (((curves (lt 0) _).mul (curves (lt 1) _)).mul <|
    (h.chart.extends_twist h.hp powers turns (part_parity z)).mul <|
    .prod fun s _ => curves (triple_corner_lt (w % 6) s) (tree_curve (w / 6) s)) hd hx hy ht).smul _
    using 2
  simp [along, curve, slotWeight, ← Complex.ofReal_prod]
  ring

/-- The error of a curve comes from its floats, from interpolation, and from cutting the series
short. -/
theorem abs_sub_le_defect (hs : s < 3) (hk : k < curve_count) :
    |Triangle.curve (curveProfile k) (patch_chart p) s (patchSide p s x y t) / patch_height p s k -
      P.curve x y t s k| ≤ P.defect s k := by
  obtain ⟨mem, back⟩ := h.chart.side_position_spec h.hp hx hy ht hs
  --> mem : side_position p s (side (patch_chart p) s (patch_point p 0 x) (patch_point p 1 y) (patch_point p 2 t)) ∈ Set.Icc (-1) 1
  --> back : side_point p s (side_position p s (side (patch_chart p) s (patch_point p 0 x) (patch_point p 1 y) (patch_point p 2 t))) = side (patch_chart p) s (patch_point p 0 x) (patch_point p 1 y) (patch_point p 2 t)
  obtain ⟨depth, reach, apart⟩ := h.samples.2 s hs
  --> depth : 0 < sample_depth p s;  reach : sample_reach p s < 1
  --> apart : side_centre p s * sample_reach p s < 1
  obtain ⟨centre, radius⟩ := h.chart.sides p h.hp s hs
  --> centre : 0 < side_centre p s;  radius : 0 < side_radius p s
  have pos := patch_height_pos p s k
  --> pos : 0 < patch_height p s k
  have disc : Tame (sample_depth p s) (fun u => (side_radius p s * u : ℝ)) (sample_reach p s) := by
    simpa [sample_reach, ellipse_axis_eq, abs_of_pos radius] using
      (Tame.id (τ := sample_depth p s)).smul (side_radius p s)
  refine (abs_sub_le ..).trans <| add_le_add ?_ <| Mild.abs_sub_chebSum_le
    (f := fun u => patchSample p s k (side_point p s u)) (Tame.mild ?_) depth h.samples.1 mem _
    (h.curves k hk s hs).1
  --> ⊢ |… - patchSample p s k (side_point p s (side_position p s (side (patch_chart p) s (patch_point p 0 x) (patch_point p 1 y) (patch_point p 2 t))))| ≤ curve_residue k / patch_height p s k
  · rw [back, ← patchSide, patchSample_eq (h.degrees k hk), ← sub_div, abs_div, abs_of_pos pos]
    --> ⊢ |… - Triangle.curve (have __src := curveProfile k; { spin := __src.spin, order := __src.order, degree := __src.degree, coeff := curve_coeff k }) (patch_chart p) s (patchSide p s x y t)| / patch_height p s k ≤ …
    gcongr
    --> ⊢ … ≤ curve_residue k
    simp only [Triangle.curve, Profile.radial, ← sub_mul, ← sum_sub_distrib]
    --> ⊢ |(∑ i ∈ range ((curveProfile k).degree + 1), ((curveProfile k).coeff i - curve_coeff k i) * cos ((2 * ↑i - ↑(curveProfile k).degree) * sideAngle (patch_chart p) s (patchSide p s x y t) - ↑(curveProfile k).spin * (π / 2))) * (1 / √√(1 + patchSide p s x y t ^ 2)) ^ (curveProfile k).order| ≤ curve_residue k
    exact le_max_of_le_right <|
      abs_curve_le {curveProfile k with coeff := curve_exact k - curve_coeff k} _
  --> ⊢ Tame (sample_depth p s) (fun x => ↑(patchSample p s k (side_point p s x))) (curve_bound k (sample_reach p s) / patch_height p s k)
  simp only [patchSample_eq (h.degrees k hk), div_eq_inv_mul, Complex.ofReal_mul]
  --> ⊢ Tame (sample_depth p s) (fun x => ↑(patch_height p s k)⁻¹ * ↑(Triangle.curve { spin := (curveProfile k).spin, order := (curveProfile k).order, degree := (curveProfile k).degree, coeff := curve_coeff k } (patch_chart p) s (side_point p s x))) ((patch_height p s k)⁻¹ * curve_bound k (sample_reach p s))
  nth_rw 2 [← abs_of_pos (inv_pos.2 pos)]
  --> ⊢ Tame (sample_depth p s) … (|(patch_height p s k)⁻¹| * curve_bound k (sample_reach p s))
  exact (disc.curve reach centre.le apart _).smul _

/-- The bounds on a view follow from those on its factors. -/
theorem shadows (hm : m < tier_count) (wired : view_wired m w 0 = 1) :
    Shadows (scaledView p x y t w) (P.view x y t w) (P.viewBound w 3) (P.viewBound w 4) := by
  have curves {o s k} (hk : k < curve_count) := Shadows.real
    ((abs_chebSum_le _).trans (h.curves k hk _ (triple_corner_lt o s)).2.1)
    (h.abs_sub_le_defect hx hy ht (triple_corner_lt o s) hk)
  --> curves : ∀ {o s k : ℕ}, k < curve_count → Shadows (↑(Triangle.curve (curveProfile k) (patch_chart p) (triple_corner o s) (patchSide p (triple_corner o s) x y t) / patch_height p (triple_corner o s) k)) (↑(chebSum (patch_length p (triple_corner o s) k) (P.term (triple_corner o s) k) (side_position p (triple_corner o s) (patchSide p (triple_corner o s) x y t)))) 1 (1 + P.defect (triple_corner o s) k)
  have runs {l} := h.circuit.run_lt (b := l) hm wired
  --> runs : ∀ {l : ℕ}, l < view_buds w → ∀ far < 2, ∀ k < group_size (view_run w far) (bud_group (view_bud w l)), group_curve (view_run w far) (bud_group (view_bud w l)) + k < curve_count
  rw [viewBound_three, viewBound_four]
  --> ⊢ Shadows (scaledView p x y t w) (P.view x y t w) (viewMass P.weight w) (viewSum w (fun g k i => |slotWeight P.weight w g k i| + |scaledSlot p w g k i - slotWeight P.weight w g k i|) (fun x1 x2 => 1 + P.defect x1 x2) 1)
  refine .mul (.sum fun l hl => .mul (.sum fun k hk => .mul (.sum fun i hi =>
    .mul (.real le_rfl le_rfl) (curves (runs hl 0 two_pos i hi)))
    (curves (runs hl 1 one_lt_two k hk))) ⟨?_, by simp⟩) <| .prod fun s hs => curves <|
    h.circuit.curve_lt hm (triple_corner_lt ..) ((of_flag wired).2.2.1 s hs).1
  --> l : ℕ;  hl : l < view_buds w
  --> ⊢ ‖(fun i => twist (patch_chart p) (patch_point p 0 x) (patch_point p 1 y) (patch_point p 2 t) (bud_power w i) (bud_turns w i)) (view_bud w l)‖ ≤ 1 (view_bud w l)
  exact norm_twist_le (h.chart.patch_point_mem h.hp 0 hx) (h.chart.patch_point_mem h.hp 1 hy)
    (h.chart.last_mem h.hp ht) ..

/-- **The error of the proxy.** -/
theorem abs_sub_part_le (wired : part_wired z = 1) :
    |partSum z (feed_size p) (scaledView p x y t) - P.part z x y t| ≤
      P.partBound z 4 - P.partBound z 3 := by
  simp only [part, partSum, partBound, pileSum, ← sum_sub_distrib, ← mul_sub, ← Complex.sub_re,
    ← sub_mul]
  refine (abs_sum_le_sum_abs ..).trans <| sum_le_sum fun i hi => ?_
  --> i : ℕ;  hi : i ∈ range (pile_length part_feeds z)
  --> ⊢ |feed_size p (pile_start part_feeds z + i) * ((scaledView p x y t (feed_source (pile_start part_feeds z + i) / 4) - P.view x y t (feed_source (pile_start part_feeds z + i) / 4)) * Complex.I ^ part_parity z).re| ≤ |feed_size p (pile_start part_feeds z + i)| * (P.viewBound (feed_source (pile_start part_feeds z + i) / 4) 4 - P.viewBound (feed_source (pile_start part_feeds z + i) / 4) 3)
  obtain ⟨hm, -⟩ := of_flag wired
  --> hm : part_tier z < tier_count
  grw [abs_mul, Complex.abs_re_le_norm,
    ← (h.shadows hx hy ht hm (h.circuit.feed_wired wired (mem_range.1 hi) two_pos).2).error]
  --> ⊢ … * ‖(scaledView p x y t … - P.view x y t …) * Complex.I ^ part_parity z‖ ≤ |feed_size p (pile_start part_feeds z + i)| * ‖scaledView p x y t (feed_source (pile_start part_feeds z + i) / 4) - P.view x y t (feed_source (pile_start part_feeds z + i) / 4)‖
  simp

end IsSampled

end Proxy

end

end Jellium.Triangle

end Triangle.Proxy

section Triangle.Shelves

/-! # What the test of a patch says

Lean has no names for the inner functions of `patch_passes`, so we have had to define them again.
Here we compare the two. The checker keeps the words of one layer at one node on a *shelf* in a long
table, and nodes share a shelf if they agree on the sides that it depends on. We don't ask how it
lays them out. A first reading needs only the definitions. -/

open Finset Numerics

namespace Jellium.Triangle

open Calculus

attribute [local congr] sum_below_congr
-- Unfolding these to compare two terms can take for ever.
attribute [local irreducible] fixed_times fixed_sum fixed_total fixed_round strand_card pile_owner
  fixed_distance fixed_minus fixed_dot twig_run

noncomputable section

namespace Proxy

variable {p : ℕ} (P : Proxy p) (zoom : ℕ → ℕ) (coeff : Coeffs)

/-- These are the words of the tier `m`, at a node with this geometry. -/
structure Computes (m : ℕ) (geometry : ℕ → ℕ) (word : ℕ → ℕ → ℕ) : Prop
    extends IsCircuit m P.weight zoom (feed_size p) word where
  curves : ∀ s < 3, ∀ k, tier_has m s k = 1 →
    word s k = curveWord (patch_length p s k) (P.rounded s k) (geometry s)
  twists : ∀ i, tier_has m 6 i = 1 → word 6 i = twistWord geometry (i / 2) (i % 2)

/-- The distance of a part from its interpolant comes from the proxy, from the gaps between the
nodes, and from noise. -/
def partError (z : ℕ) : ℝ :=
  letI m := part_tier z
  P.partBound z 4 - P.partBound z 3 +
    (∑ d ∈ range 3, mesh_lebesgue p m d *
        (chebError (mesh_whole p m d) (patch_depth p d) * P.partBound z d) +
      mesh_lebesgue p m 3 * (partNoise zoom (feed_size p) (patch_noise p) z / fixed_one))

/-- The error of an eighth of that part, if we keep `D` of its coefficients. -/
def error (D : ℕ → ℕ) (z : ℕ) : ℝ :=
  letI N := mesh_nodes p (part_tier z)
  P.partError zoom z / 8 + (∑ x ∈ range (N 0), ∑ y ∈ range (N 1), ∑ t ∈ range (N 2),
    ((if x < D 0 ∧ y < D 1 ∧ t < D 2 then 0 else fixed_distance (coeff z x y t) fixed_one) + 12)
      : ℕ) / fixed_one

/-- What the row `a` of the lemma `j` owes for the errors of its entries. -/
def debt (j a : ℕ) : ℝ := (∑ b ∈ range (lemma_rows j), letI e := cube_entry a b
  (P.error zoom coeff (shear_terms (patch_cube p j) e) (lemma_part j e) +
    shear_error (patch_cube p j) a b) * cube_price (patch_cube p j) b) /
      cube_price (patch_cube p j) a

/-- The test of a patch. -/
structure Passes : Prop where
  curves : P.CurvesPass
  masses : ∀ w < 6 * tree_count, P.viewBound w 3 ≤ 1
  zoomed : ∀ z, 0 < zoom z
  /-- The coefficients of each part come from the circuit, at the nodes of its mesh. -/
  coeffs : ∀ z, part_wired z = 1 → ∃ word : ℕ → ℕ → ℕ → ℕ → ℕ → ℕ,
    letI N := mesh_nodes p (part_tier z)
    ∀ x < N 0, ∀ y < N 1, ∀ t < N 2,
      P.Computes zoom (part_tier z) (mesh_geometry p (part_tier z) x y t) (word x y t) ∧
        coeff z x y t = roundedCoeff N (part_parity z) (word · · · 9 z) x y t
  /-- An allowance on the diagonal covers the debts, and what is left passes at the controls. -/
  lemmas : ∀ j < lemma_count, ∃ (allowance : ℕ → ℕ) (test : GramTest),
    (∀ a < lemma_rows j, ∀ b < lemma_rows j, letI e := cube_entry a b
      pileSum part_feeds (lemma_part j e) (|feed_size p ·|) ≤ zoom (lemma_part j e) ∧
        allowance e ≤ coeff (lemma_part j e) 0 0 0 ∧ (a = b ∨ allowance e = 0) ∧
          (a ≠ b ∨ P.debt zoom coeff j a ≤ allowance e / fixed_one)) ∧
    letI kept e x y t := min (coeff (lemma_part j e) x y t) (2 * fixed_one) -
      if x + y + t = 0 then allowance e else 0
    ShearPasses (patch_cube p j) kept ∧
      test.cube (patch_cube p j) (sheared (patch_cube p j) kept) = 1

end Proxy

/-- The ten layers of each spot lie in eight tables. -/
theorem exists_words (origin curve steady twist blend view part : ℕ → ℕ) (strand : ℕ → ℕ → ℕ) :
    ∃ word : ℕ → ℕ → ℕ → ℕ,
      (∀ spot i, ∀ s < 3, word spot s i = curve (origin (10 * spot + s) + i)) ∧
      (∀ spot i, ∀ s < 2, ∀ q < 2,
        word spot (3 + s) (2 * i + q) = strand (origin (10 * spot + (3 + s)) + i) q) ∧
      ∀ spot i, word spot 5 i = steady (origin (10 * spot + 5) + i) ∧
        word spot 6 i = twist (origin (10 * spot + 6) + i) ∧
        word spot 7 i = blend (origin (10 * spot + 7) + i) ∧
        word spot 8 i = view (origin (10 * spot + 8) + i) ∧
        word spot 9 i = part (origin (10 * spot + 9) + i) := by
  use fun spot l i => letI start := origin (10 * spot + l)
    if l < 3 then curve (start + i) else if l < 5 then strand (start + i / 2) (i % 2)
    else [steady, twist, blend, view].getD (l - 5) part (start + i)
  simp [Nat.forall_lt_succ_right, Nat.mul_add_div, -Order.lt_two_iff, -Order.lt_add_one_iff]

/-- The checker's test is the one that we have just described. -/
theorem exists_passes {p : ℕ} (h : patch_passes p = 1) :
    ∃ (P : Proxy p) (zoom coeff : _), P.Passes zoom coeff := by
  obtain ⟨test, eq⟩ := with_cube_test% patch_passes
  --> test : GramTest
  replace h := (congrFun eq p).symm.trans h
  clear eq
  extract_lets -underBinder -merge at h
  --> site✝ : ℕ → ℕ → ℕ → ℝ;  wave✝ : ℕ → ℕ → ℕ → ℕ → ℝ;  sample✝ : ℕ → ℕ → ℕ → ℝ;  transform✝ : ℕ → ℕ → ℝ
  --> series✝ : ℕ → ℕ → ℕ → ℝ;  rounded✝ : ℕ → ℕ → ℕ;  term✝ : ℕ → ℕ → ℕ → ℝ;  defect✝ : ℕ → ℕ → ℝ
  --> curve_passes✝ : ℕ → ℕ → ℕ;  moved✝ growth✝ : ℕ → ℕ → ℕ → ℝ
  --> curve_size✝ stem_size✝ curve_grain✝ stem_grain✝ : ℕ → ℕ → ℝ;  curve_grains✝ stem_grains✝ : ℕ → ℕ → ℕ
  --> ear_size✝ : ℕ → ℕ → ℝ;  weight✝ : ℕ → ℕ;  bound✝ : ℕ → ℕ → ℝ;  strand_bound✝ : ℕ → ℕ → ℕ → ℕ → ℝ
  --> view_bound✝ : ℕ → ℕ → ℝ;  feed✝ mass✝ : ℕ → ℝ;  zoom✝ heft✝ : ℕ → ℕ;  field✝ geometry✝ : ℕ → ℕ → ℕ
  --> origin✝ limit✝ opening✝ page✝ : ℕ → ℕ;  stride✝ : ℕ → ℕ → ℕ;  corner✝ : ℕ → ℕ
  --> shelf_passes✝ : ℕ → ℕ → ℕ → ℕ;  basis✝ : ℕ → ℕ → ℕ;  curve_word✝ : ℕ → ℕ → ℕ → ℕ;  curve✝ : ℕ → ℕ
  --> strand✝ : ℕ → ℕ → ℕ;  strand_plus✝ strand_minus✝ : ℕ → ℕ;  twig_word✝ : ℕ → ℕ → ℕ → ℕ → ℕ
  --> steady✝ : ℕ → ℕ;  twist_word✝ : ℕ → ℕ → ℕ;  twist✝ : ℕ → ℕ;  blend_word✝ : ℕ → ℕ → ℕ;  blend✝ : ℕ → ℕ
  --> short_total✝ : ℕ → ℕ → ℕ → ℕ → ℕ;  long_total✝ : ℕ → ℕ → ℕ → ℕ → ℕ → ℕ;  view_word✝ : ℕ → ℕ → ℕ
  --> view✝ : ℕ → ℕ;  part_word✝ : ℕ → ℕ → ℕ;  part✝ : ℕ → ℕ;  spot_passes✝ : ℕ → ℕ → ℕ → ℕ → ℕ
  --> lane_passes✝ : ℕ → ℕ;  spot_nodes✝ spot_row✝ spot_step✝ : ℕ → ℕ → ℕ;  once✝ twice✝ : ℕ → ℕ
  --> thrice✝ : ℕ → ℕ → ℕ → ℕ → ℕ;  part_error✝ : ℕ → ℝ;  lemma_passes✝ : ℕ → ℕ
  --> h : (if (∀ c < curve_count, ∀ s < 3, curve_passes✝ s c = 1) ∧ (∀ w < 6 * tree_count, view_bound✝ w 3 ≤ 1) ∧ (∀ lane < 64, lane_passes✝ lane = 1) ∧ ∀ j < lemma_count, lemma_passes✝ j = 1 then 1 else 0) = 1
  obtain ⟨curves, masses, nodes, lemmas⟩ := of_flag h
  --> curves : ∀ c < curve_count, ∀ s < 3, curve_passes✝ s c = 1
  --> masses : ∀ w < 6 * tree_count, view_bound✝ w 3 ≤ 1;  nodes : ∀ lane < 64, lane_passes✝ lane = 1
  --> lemmas : ∀ j < lemma_count, lemma_passes✝ j = 1
  clear h
  expose_names
  --> samples spots : ℕ;  site : ℕ → ℕ → ℕ → ℝ;  wave : ℕ → ℕ → ℕ → ℕ → ℝ;  sample : ℕ → ℕ → ℕ → ℝ
  --> transform : ℕ → ℕ → ℝ;  series : ℕ → ℕ → ℕ → ℝ;  rounded : ℕ → ℕ → ℕ;  term : ℕ → ℕ → ℕ → ℝ
  --> defect : ℕ → ℕ → ℝ;  curve_passes : ℕ → ℕ → ℕ;  moved growth : ℕ → ℕ → ℕ → ℝ
  --> curve_size stem_size curve_grain stem_grain : ℕ → ℕ → ℝ;  curve_grains stem_grains : ℕ → ℕ → ℕ
  --> ear_size : ℕ → ℕ → ℝ;  weight : ℕ → ℕ;  bound : ℕ → ℕ → ℝ;  strand_bound : ℕ → ℕ → ℕ → ℕ → ℝ
  --> view_bound : ℕ → ℕ → ℝ;  feed mass : ℕ → ℝ;  zoom heft : ℕ → ℕ;  field geometry : ℕ → ℕ → ℕ
  --> origin limit opening page : ℕ → ℕ;  stride : ℕ → ℕ → ℕ;  corner : ℕ → ℕ;  shelf_passes : ℕ → ℕ → ℕ → ℕ
  --> basis : ℕ → ℕ → ℕ;  curve_word : ℕ → ℕ → ℕ → ℕ;  curve : ℕ → ℕ;  strand : ℕ → ℕ → ℕ
  --> strand_plus strand_minus : ℕ → ℕ;  twig_word : ℕ → ℕ → ℕ → ℕ → ℕ;  steady : ℕ → ℕ
  --> twist_word : ℕ → ℕ → ℕ;  twist : ℕ → ℕ;  blend_word : ℕ → ℕ → ℕ;  blend : ℕ → ℕ
  --> short_total : ℕ → ℕ → ℕ → ℕ → ℕ;  long_total : ℕ → ℕ → ℕ → ℕ → ℕ → ℕ;  view_word : ℕ → ℕ → ℕ
  --> view : ℕ → ℕ;  part_word : ℕ → ℕ → ℕ;  part : ℕ → ℕ;  spot_passes : ℕ → ℕ → ℕ → ℕ → ℕ
  --> lane_passes : ℕ → ℕ;  spot_nodes spot_row spot_step : ℕ → ℕ → ℕ;  once twice : ℕ → ℕ
  --> thrice : ℕ → ℕ → ℕ → ℕ → ℕ;  part_error : ℕ → ℝ;  lemma_passes : ℕ → ℕ
  --> curves : ∀ c < curve_count, ∀ s < 3, curve_passes s c = 1
  --> masses : ∀ w < 6 * tree_count, view_bound w 3 ≤ 1;  nodes : ∀ lane < 64, lane_passes lane = 1
  --> lemmas : ∀ j < lemma_count, lemma_passes j = 1
  have zoomed (z) : 0 < zoom z := Nat.succ_pos _
  clear_value rounded weight zoom field origin limit page stride corner
  refine ⟨⟨fun s k => rounded (3 * k + s), weight⟩, zoom, thrice,
    fun k hk s hs => of_flag (curves k hk s hs), masses, zoomed,
    fun z wired => ?_, fun j hj => ?_⟩
  swap
  --> j : ℕ;  hj : j < lemma_count  ⊢ (long)
  · specialize lemmas j hj
    --> lemmas : lemma_passes j = 1  ⊢ (long)
    enter_test lemma_passes at lemmas
    --> own : ℕ;  dropped : ℕ → ℕ → ℕ;  error debt : ℕ → ℝ;  allowance : ℕ → ℕ;  entry_passes : ℕ → ℕ → ℕ
    --> kept shear_padded : ℕ → ℕ → ℕ → ℕ → ℕ;  shear_size : ℕ;  shear_hint shear_table shear_card : ℕ → ℕ
    --> shear_read : ℕ → ℕ → ℕ → ℕ → ℕ;  shear_old0 : ℕ → ℕ → ℕ → ℕ → ℕ → ℕ
    --> shear_reach0 shear_reach1 shear_reach2 : ℕ → ℕ → ℕ → ℕ;  shear_rows0 : ℕ
    --> shear_mix0 : ℕ → ℕ → ℕ → ℕ → ℕ → ℕ;  shear_new0 : ℕ → ℕ → ℕ → ℕ → ℕ;  shear_fits0 : ℕ → ℕ
    --> shear_old1 : ℕ → ℕ → ℕ → ℕ → ℕ → ℕ;  shear_rows1 : ℕ;  shear_mix1 : ℕ → ℕ → ℕ → ℕ → ℕ → ℕ
    --> shear_new1 : ℕ → ℕ → ℕ → ℕ → ℕ;  shear_fits1 : ℕ → ℕ;  shear_passes : ℕ;  coeff : ℕ → ℕ → ℕ → ℕ → ℕ
    --> cube_passes : ℕ → ℕ
    --> lemmas : (∀ a < lemma_rows j, ∀ b < lemma_rows j, entry_passes a b = 1) ∧ shear_passes = 1 ∧ cube_passes own = 1
    --> ⊢ (long)
    refine ⟨allowance, test, fun a ha b hb => of_flag (lemmas.1 a ha b hb), ?_⟩
    --> ⊢ (ShearPasses (patch_cube p j) fun e x y t => min (thrice (lemma_part j e) x y t) (2 * fixed_one) - if x + y + t = 0 then allowance e else 0) ∧ test.cube (patch_cube p j) (sheared (patch_cube p j) fun e x y t => min (thrice (lemma_part j e) x y t) (2 * fixed_one) - if x + y + t = 0 then allowance e else 0) = 1
    change ShearPasses own kept ∧ test.cube own (sheared own kept) = 1
    replace lemmas := lemmas.2
    --> lemmas : shear_passes = 1 ∧ cube_passes own = 1
    clear_value kept
    exact ⟨(of_flag lemmas.1 :), lemmas.2⟩
  --> z : ℕ;  wired : part_wired z = 1
  --> ⊢ ∃ word, ∀ x < mesh_nodes p (part_tier z) 0, ∀ y < mesh_nodes p (part_tier z) 1, ∀ t < mesh_nodes p (part_tier z) 2, { rounded := fun s k => rounded (3 * k + s), weight := weight }.Computes zoom (part_tier z) (mesh_geometry p (part_tier z) x y t) (word x y t) ∧ thrice z x y t = roundedCoeff (mesh_nodes p (part_tier z)) (part_parity z) (fun x1 x2 x3 => word x1 x2 x3 9 z) x y t
  obtain ⟨hm, has, -⟩ := of_flag wired
  --> hm : part_tier z < tier_count;  has : tier_has (part_tier z) 9 z = 1
  generalize tier : part_tier z = m at hm has
  --> m : ℕ;  tier : part_tier z = m;  hm : m < tier_count;  has : tier_has m 9 z = 1
  --> ⊢ ∃ word, ∀ x < mesh_nodes p m 0, ∀ y < mesh_nodes p m 1, ∀ t < mesh_nodes p m 2, … zoom m (mesh_geometry p m x y t) (word x y t) ∧ thrice z x y t = roundedCoeff (mesh_nodes p m) (part_parity z) (fun x1 x2 x3 => word x1 x2 x3 9 z) x y t
  replace nodes (x hx y hy t ht) :=
    of_flag ((of_flag (nodes _ (Nat.mod_lt _ (by simp))) m hm x hx y hy t ht).neg_resolve_left rfl)
  -- A word is computed for the spot that owns its page, which looks like ours.
  have owner {spot} (shelves : ∀ l < 10, tier_high m l ≤ tier_low m l ∨ shelf_passes m spot l = 1)
      {l i} (has : tier_has m l i = 1) (hl : l < 10 := by omega) :
      letI start := origin (10 * spot + l)
      ∃ other, (l < 6 ∨ other = spot) ∧ (page (opening l + (start + i) / 128) = 10 * other + l ∧
        start + i - origin (10 * other + l) = i ∧ start + i < limit (10 * other + l) ∧
        (10 * other + l) / 10 = other ∧ (10 * other + l) % 10 = l) ∧
      ∀ s < 3, layer_sees l s ≠ 0 → geometry other s = geometry spot s ∧
        origin (10 * other + s) = origin (10 * spot + s) ∧
        origin (10 * other + (3 + s)) = origin (10 * spot + (3 + s)) := by
    obtain ⟨low, high⟩ := of_flag has
    --> low : tier_low m l ≤ i;  high : i < tier_high m l
    obtain ⟨pages, _, _, own, sees⟩ :=
      of_flag ((shelves l hl).resolve_left (by omega))
    --> pages : ∀ k < (origin (10 * spot + l) + tier_high m l + 127) / 128 - (origin (10 * spot + l) + tier_low m l) / 128, page (opening l + ((origin (10 * spot + l) + tier_low m l) / 128 + k)) = 10 * (page (opening l + (origin (10 * spot + l) + tier_low m l) / 128) / 10) + l
    --> left✝¹ : origin (10 * (page (opening l + (origin (10 * spot + l) + tier_low m l) / 128) / 10) + l) = origin (10 * spot + l)
    --> left✝ : limit (10 * (page (opening l + (origin (10 * spot + l) + tier_low m l) / 128) / 10) + l) = origin (10 * spot + l) + tier_high m l
    --> own : l < 6 ∨ page (opening l + (origin (10 * spot + l) + tier_low m l) / 128) / 10 = spot
    --> sees : ∀ s < 3, layer_sees l s = 0 ∨ geometry (page (opening l + (origin (10 * spot + l) + tier_low m l) / 128) / 10) s = geometry spot s ∧ origin (10 * (page (opening l + (origin (10 * spot + l) + tier_low m l) / 128) / 10) + s) = origin (10 * spot + s) ∧ origin (10 * (page (opening l + (origin (10 * spot + l) + tier_low m l) / 128) / 10) + (3 + s)) = origin (10 * spot + (3 + s))
    obtain ⟨k, eq⟩ := exists_add_of_le <|
      Nat.div_le_div_right (c := 128) (Nat.add_le_add_left low (origin (10 * spot + l)))
    --> k : ℕ;  eq : (origin (10 * spot + l) + i) / 128 = (origin (10 * spot + l) + tier_low m l) / 128 + k
    exact ⟨_, own, ⟨eq ▸ pages k (by omega), by omega⟩, fun s hs => (sees s hs).resolve_left⟩
  -- The difference of two groups is the same as if we had computed both again.
  have strands (i q) : (if q = 0 then strand_plus i else strand_minus i) =
      fixed_sum 2 (strand i 0 + fixed_signed q (strand i 1)) := by
    have plus : strand_plus i = fixed_sum 2 (strand i 0 + strand i 1) := rfl
    have minus : strand_minus i = fixed_sum 2 (strand i 0 + fixed_signed 1 (strand i 1)) :=
      congrArg (fun a => fixed_sum 2 (a + fixed_signed 1 (strand i 1))) (fixed_sum_cancel plus)
    split <;> simp only [plus, minus, fixed_signed, ‹_›, one_ne_zero, ite_true, ite_false]
  clear_value strand_minus strand_plus
  obtain ⟨word, short, middle, long⟩ := exists_words origin curve steady twist blend view part
    fun i q => if q = 0 then strand_plus i else strand_minus i
  --> word : ℕ → ℕ → ℕ → ℕ
  --> short : ∀ (spot i s : ℕ), s < 3 → word spot s i = curve (origin (10 * spot + s) + i)
  --> middle : ∀ (spot i s : ℕ), s < 2 → ∀ q < 2, word spot (3 + s) (2 * i + q) = if q = 0 then strand_plus (origin (10 * spot + (3 + s)) + i) else strand_minus (origin (10 * spot + (3 + s)) + i)
  --> long : ∀ (spot i : ℕ), word spot 5 i = steady (origin (10 * spot + 5) + i) ∧ word spot 6 i = twist (origin (10 * spot + 6) + i) ∧ word spot 7 i = blend (origin (10 * spot + 7) + i) ∧ word spot 8 i = view (origin (10 * spot + 8) + i) ∧ word spot 9 i = part (origin (10 * spot + 9) + i)
  refine ⟨(word <| mesh_spot p m · · ·), fun x hx y hy t ht => ⟨?_, ?_⟩⟩
  -- These words obey the circuit. We take the fields of `Computes` in order.
  --> x : ℕ;  hx : x < mesh_nodes p m 0;  y : ℕ;  hy : y < mesh_nodes p m 1;  t : ℕ
  --> ht : t < mesh_nodes p m 2
  --> ⊢ … zoom m (mesh_geometry p m x y t) ((fun x1 x2 x3 => word (mesh_spot p m x1 x2 x3)) x y t)
  · obtain ⟨fx, fy, ft, fm, -, shelves, fits⟩ := nodes x hx y hy t ht
    --> fx : field (mesh_spot p m x y t) 0 = x;  fy : field (mesh_spot p m x y t) 1 = y
    --> ft : field (mesh_spot p m x y t) 2 = t;  fm : field (mesh_spot p m x y t) 3 = m
    --> shelves : ∀ layer < 10, tier_high m layer ≤ tier_low m layer ∨ shelf_passes m (mesh_spot p m x y t) layer = 1
    --> fits : ∀ i < tier_high m 9 - tier_low m 9, fixed_distance (part (origin (10 * mesh_spot p m x y t + 9) + (tier_low m 9 + i))) fixed_one < fixed_one
    beta_reduce
    --> ⊢ … zoom m (mesh_geometry p m x y t) (word (mesh_spot p m x y t))
    generalize mesh_spot p m x y t = spot at fx fy ft fm shelves fits
    --> spot : ℕ;  fx : field spot 0 = x;  fy : field spot 1 = y;  ft : field spot 2 = t
    --> fm : field spot 3 = m
    --> shelves : ∀ layer < 10, tier_high m layer ≤ tier_low m layer ∨ shelf_passes m spot layer = 1
    --> fits : ∀ i < tier_high m 9 - tier_low m 9, fixed_distance (part (origin (10 * spot + 9) + (tier_low m 9 + i))) fixed_one < fixed_one
    --> ⊢ … zoom m (mesh_geometry p m x y t) (word spot)
    rw [show mesh_geometry p m x y t = geometry spot by simp only [geometry, fx, fy, ft, fm]]
    --> ⊢ { rounded := fun s k => rounded (3 * k + s), weight := weight }.Computes zoom m (geometry spot) (word spot)
    refine ⟨⟨fun s hs i has q hq => ?_, fun i has => ?_, fun i has => ?_, fun i has => ?_,
      fun i has => ?_, fun i has => ?_⟩, fun s hs i has => ?_, fun i has => ?_⟩ <;>
      obtain ⟨other, own, place, sees⟩ := owner shelves has
    --> s : ℕ;  hs : s < 2;  i : ℕ;  has : tier_has m (3 + s) i = 1;  q : ℕ;  hq : q < 2;  other : ℕ
    --> own : 3 + s < 6 ∨ other = spot
    --> place : page (opening (3 + s) + (origin (10 * spot + (3 + s)) + i) / 128) = 10 * other + (3 + s) ∧ origin (10 * spot + (3 + s)) + i - origin (10 * other + (3 + s)) = i ∧ origin (10 * spot + (3 + s)) + i < limit (10 * other + (3 + s)) ∧ (10 * other + (3 + s)) / 10 = other ∧ (10 * other + (3 + s)) % 10 = 3 + s
    --> sees : ∀ s_1 < 3, layer_sees (3 + s) s_1 ≠ 0 → geometry other s_1 = geometry spot s_1 ∧ origin (10 * other + s_1) = origin (10 * spot + s_1) ∧ origin (10 * other + (3 + s_1)) = origin (10 * spot + (3 + s_1))
    --> ⊢ word spot (3 + s) (2 * i + q) = strandWord ….weight (word spot) s i q
    · rw [middle _ _ s hs q hq, strands]
      --> ⊢ fixed_sum 2 (strand (origin (10 * spot + (3 + s)) + i) 0 + fixed_signed q (strand (origin (10 * spot + (3 + s)) + i) 1)) = …
      simp only [strand, show opening 3 = opening (3 + s) by interval_cases s <;> rfl, place,
        ite_true, add_tsub_cancel_left, show 10 * other + (3 + s) - 3 = 10 * other + s by omega]
      simp only [strandWord, fixedDot, short _ _ s (by omega), add_assoc, sum_fixed_signed,
        sees s (by omega) (by interval_cases s <;> decide)]
    --> i : ℕ;  has : tier_has m 5 i = 1;  other : ℕ;  own : 5 < 6 ∨ other = spot
    --> place : page (opening 5 + (origin (10 * spot + 5) + i) / 128) = 10 * other + 5 ∧ origin (10 * spot + 5) + i - origin (10 * other + 5) = i ∧ origin (10 * spot + 5) + i < limit (10 * other + 5) ∧ (10 * other + 5) / 10 = other ∧ (10 * other + 5) % 10 = 5
    --> sees : ∀ s < 3, layer_sees 5 s ≠ 0 → geometry other s = geometry spot s ∧ origin (10 * other + s) = origin (10 * spot + s) ∧ origin (10 * other + (3 + s)) = origin (10 * spot + (3 + s))
    --> ⊢ word spot 5 i = twigWord (word spot) 0 (i / 2) (i % 2) fun x => word spot 1 (card_curve (twig_card (i / 2)) + x)
    · simp only [long, steady, place, ite_true]
      --> ⊢ twig_word (origin (10 * other + 3)) (origin (10 * other + 1)) (i % 2) (twig_card (i / 2)) = …
      simp only [twig_word, twigWord, fixedDot, middle _ _ 0 two_pos _ (i.mod_lt two_pos),
        short _ _ 1 (by simp), (sees 0 (by simp) (by decide)).2.2, sees 1 (by simp) (by decide),
        add_assoc]
    --> i : ℕ;  has : tier_has m 7 i = 1;  other : ℕ;  own : 7 < 6 ∨ other = spot
    --> place : page (opening 7 + (origin (10 * spot + 7) + i) / 128) = 10 * other + 7 ∧ origin (10 * spot + 7) + i - origin (10 * other + 7) = i ∧ origin (10 * spot + 7) + i < limit (10 * other + 7) ∧ (10 * other + 7) / 10 = other ∧ (10 * other + 7) % 10 = 7
    --> sees : ∀ s < 3, layer_sees 7 s ≠ 0 → geometry other s = geometry spot s ∧ origin (10 * other + s) = origin (10 * spot + s) ∧ origin (10 * other + (3 + s)) = origin (10 * spot + (3 + s))
    --> ⊢ word spot 7 i = blendWord (word spot) i
    · simp only [long, blend, place, ite_true]
      --> ⊢ blend_word other i = blendWord (word spot) i
      simp only [own.resolve_left (by simp), blend_word, blendWord, long, short, Nat.reduceLT]
    --> i : ℕ;  has : tier_has m 8 i = 1;  other : ℕ;  own : 8 < 6 ∨ other = spot
    --> place : page (opening 8 + (origin (10 * spot + 8) + i) / 128) = 10 * other + 8 ∧ origin (10 * spot + 8) + i - origin (10 * other + 8) = i ∧ origin (10 * spot + 8) + i < limit (10 * other + 8) ∧ (10 * other + 8) / 10 = other ∧ (10 * other + 8) % 10 = 8
    --> sees : ∀ s < 3, layer_sees 8 s ≠ 0 → geometry other s = geometry spot s ∧ origin (10 * other + s) = origin (10 * spot + s) ∧ origin (10 * other + (3 + s)) = origin (10 * spot + (3 + s))
    --> ⊢ word spot 8 i = viewWord (word spot) (i / 2) (i % 2)
    · simp only [long, view, place, ite_true]
      --> ⊢ view_word other i = viewWord (word spot) (i / 2) (i % 2)
      simp only [own.resolve_left (by simp), view_word, viewWord, short_total, long_total, fixedDot,
        twistedWord, long, middle _ _ (1 - i / 2 % 3) (by omega) _ (i.mod_lt two_pos), twig_twist,
        view_first, view_length]
      split_ifs with hub
      --> hub : i / 2 % 3 = 2  ⊢ (long)
      · simp only [hub, mul_add, add_assoc, add_comm (i % 2)]
      --> hub : ¬i / 2 % 3 = 2;  h✝ : i % 2 = 0  ⊢ (long)
      all_goals simp only [show 4 - i / 2 % 3 = 3 + (1 - i / 2 % 3) by omega, add_assoc]
    --> i : ℕ;  has : tier_has m 9 i = 1;  other : ℕ;  own : 9 < 6 ∨ other = spot
    --> place : page (opening 9 + (origin (10 * spot + 9) + i) / 128) = 10 * other + 9 ∧ origin (10 * spot + 9) + i - origin (10 * other + 9) = i ∧ origin (10 * spot + 9) + i < limit (10 * other + 9) ∧ (10 * other + 9) / 10 = other ∧ (10 * other + 9) % 10 = 9
    --> sees : ∀ s < 3, layer_sees 9 s ≠ 0 → geometry other s = geometry spot s ∧ origin (10 * other + s) = origin (10 * spot + s) ∧ origin (10 * other + (3 + s)) = origin (10 * spot + (3 + s))
    --> ⊢ word spot 9 i = partWord zoom (feed_size p) (word spot) i
    · simp only [long, part, place, ite_true]
      --> ⊢ part_word other i = partWord zoom (feed_size p) (word spot) i
      simp only [own.resolve_left (by simp), part_word, partWord, turnedWord, fixedDot, pileSum,
        long, heft, feed, sum_range_succ, sum_range_zero, zero_tsub, fixed_signed.eq_1 0, ite_true,
        one_ne_zero, ite_false, zero_add, add_zero, add_assoc]
    --> i : ℕ;  has : tier_has m 9 i = 1;  other : ℕ;  own : 9 < 6 ∨ other = spot
    --> place : page (opening 9 + (origin (10 * spot + 9) + i) / 128) = 10 * other + 9 ∧ origin (10 * spot + 9) + i - origin (10 * other + 9) = i ∧ origin (10 * spot + 9) + i < limit (10 * other + 9) ∧ (10 * other + 9) / 10 = other ∧ (10 * other + 9) % 10 = 9
    --> sees : ∀ s < 3, layer_sees 9 s ≠ 0 → geometry other s = geometry spot s ∧ origin (10 * other + s) = origin (10 * spot + s) ∧ origin (10 * other + (3 + s)) = origin (10 * spot + (3 + s))
    --> ⊢ fixed_distance (word spot 9 i) fixed_one < fixed_one
    · obtain ⟨low, high⟩ := of_flag has
      --> low : tier_low m 9 ≤ i;  high : i < tier_high m 9
      obtain ⟨k, rfl⟩ := exists_add_of_le low
      --> k : ℕ;  has : tier_has m 9 (tier_low m 9 + k) = 1
      --> place : page (opening 9 + (origin (10 * spot + 9) + (tier_low m 9 + k)) / 128) = 10 * other + 9 ∧ origin (10 * spot + 9) + (tier_low m 9 + k) - origin (10 * other + 9) = tier_low m 9 + k ∧ origin (10 * spot + 9) + (tier_low m 9 + k) < limit (10 * other + 9) ∧ …
      --> low : tier_low m 9 ≤ tier_low m 9 + k;  high : tier_low m 9 + k < tier_high m 9
      --> ⊢ fixed_distance (word spot 9 (tier_low m 9 + k)) fixed_one < fixed_one
      simpa only [long] using fits k (by omega)
    --> s : ℕ;  hs : s < 3;  i : ℕ;  has : tier_has m s i = 1;  other : ℕ;  own : s < 6 ∨ other = spot
    --> place : page (opening s + (origin (10 * spot + s) + i) / 128) = 10 * other + s ∧ origin (10 * spot + s) + i - origin (10 * other + s) = i ∧ origin (10 * spot + s) + i < limit (10 * other + s) ∧ (10 * other + s) / 10 = other ∧ (10 * other + s) % 10 = s
    --> sees : ∀ s_1 < 3, layer_sees s s_1 ≠ 0 → geometry other s_1 = geometry spot s_1 ∧ origin (10 * other + s_1) = origin (10 * spot + s_1) ∧ origin (10 * other + (3 + s_1)) = origin (10 * spot + (3 + s_1))
    --> ⊢ word spot s i = curveWord (patch_length p s i) (….rounded s i) (geometry spot s)
    · simp only [short, hs, curve, show opening 0 = opening s by interval_cases s <;> rfl, place,
        ite_true]
      --> ⊢ curve_word other s i = curveWord (patch_length p s i) (rounded (3 * i + s)) (geometry spot s)
      simp only [curve_word, curveWord, fixedDot, basis, digit_eq hs,
        sees s hs (by interval_cases s <;> decide)]
    --> i : ℕ;  has : tier_has m 6 i = 1;  other : ℕ;  own : 6 < 6 ∨ other = spot
    --> place : page (opening 6 + (origin (10 * spot + 6) + i) / 128) = 10 * other + 6 ∧ origin (10 * spot + 6) + i - origin (10 * other + 6) = i ∧ origin (10 * spot + 6) + i < limit (10 * other + 6) ∧ (10 * other + 6) / 10 = other ∧ (10 * other + 6) % 10 = 6
    --> sees : ∀ s < 3, layer_sees 6 s ≠ 0 → geometry other s = geometry spot s ∧ origin (10 * other + s) = origin (10 * spot + s) ∧ origin (10 * other + (3 + s)) = origin (10 * spot + (3 + s))
    --> ⊢ word spot 6 i = twistWord (geometry spot) (i / 2) (i % 2)
    · simp only [long, twist, place, ite_true]
      --> ⊢ twist_word other i = twistWord (geometry spot) (i / 2) (i % 2)
      simp only [own.resolve_left (by simp), twist_word, twistWord]
  -- The parts lie on a regular grid, so the transform can step along each axis.
  --> x : ℕ;  hx : x < mesh_nodes p m 0;  y : ℕ;  hy : y < mesh_nodes p m 1;  t : ℕ
  --> ht : t < mesh_nodes p m 2
  --> ⊢ thrice z x y t = roundedCoeff (mesh_nodes p m) (part_parity z) (fun x1 x2 x3 => (fun x1 x2 x3 => word (mesh_spot p m x1 x2 x3)) x1 x2 x3 9 z) x y t
  have grid {x y t i} (hx : x < mesh_nodes p m 0) (hy : y < mesh_nodes p m 1)
      (ht : t < mesh_nodes p m 2)
      (eq : i = corner m + stride m 0 * x + stride m 1 * y + stride m 2 * t + z) :
      letI own := field (page (opening 9 + i / 128) / 10)
      own 0 = x ∧ own 1 = y ∧ own 3 = m ∧ part i = word (mesh_spot p m x y t) 9 z := by
    obtain ⟨fx, fy, -, fm, start, shelves, -⟩ := nodes x hx y hy t ht
    --> fx : field (mesh_spot p m x y t) 0 = x;  fy : field (mesh_spot p m x y t) 1 = y
    --> fm : field (mesh_spot p m x y t) 3 = m
    --> start : origin (10 * mesh_spot p m x y t + 9) = corner m + stride m 0 * x + stride m 1 * y + stride m 2 * t
    --> shelves : ∀ layer < 10, tier_high m layer ≤ tier_low m layer ∨ shelf_passes m (mesh_spot p m x y t) layer = 1
    obtain ⟨other, own, place, -⟩ := owner shelves has
    --> other : ℕ;  own : 9 < 6 ∨ other = mesh_spot p m x y t
    --> place : page (opening 9 + (origin (10 * mesh_spot p m x y t + 9) + z) / 128) = 10 * other + 9 ∧ origin (10 * mesh_spot p m x y t + 9) + z - origin (10 * other + 9) = z ∧ origin (10 * mesh_spot p m x y t + 9) + z < limit (10 * other + 9) ∧ (10 * other + 9) / 10 = other ∧ (10 * other + 9) % 10 = 9
    obtain rfl := own.resolve_left (by simp)
    --> own : 9 < 6 ∨ mesh_spot p m x y t = mesh_spot p m x y t
    --> place : … = 10 * mesh_spot p m x y t + 9 ∧ … - … = z ∧ origin (10 * mesh_spot p m x y t + 9) + z < limit (10 * mesh_spot p m x y t + 9) ∧ (10 * mesh_spot p m x y t + 9) / 10 = mesh_spot p m x y t ∧ (10 * mesh_spot p m x y t + 9) % 10 = 9
    simp only [eq, ← start, place, long, fx, fy, fm, and_self]
  have step {whole n k} {a b : ℕ → ℕ} (eq : ∀ i < n, a i = b i) :
      (∑ i ∈ range n, fixed_minus (cheb_rounded (cheb_row whole k + i)) (a i)) / n =
        chebMean whole n k b := by simp +contextual only [chebMean, eq]
  simp only [thrice, tier]
  --> ⊢ (∑ i ∈ range (mesh_nodes p m 2), fixed_minus (cheb_rounded (cheb_row (2 * mesh_nodes p m 2) (2 * t + part_parity z) + i)) (twice (corner m + stride m 0 * x + stride m 1 * y + z + stride m 2 * i))) / mesh_nodes p m 2 = roundedCoeff (mesh_nodes p m) (part_parity z) (fun x1 x2 x3 => word (mesh_spot p m x1 x2 x3) 9 z) x y t
  refine step fun t ht => ?_
  --> ht✝ : t✝ < mesh_nodes p m 2
  --> ⊢ twice (… + stride m 2 * t) = chebMean (mesh_nodes p m 1) (mesh_nodes p m 1) y fun y => chebMean (mesh_nodes p m 0) (mesh_nodes p m 0) x fun x => … x y t
  simp (disch := omega) only [twice, spot_nodes, spot_row, spot_step, grid hx hy ht]
  --> ⊢ (∑ i ∈ range (mesh_nodes p m 1), fixed_minus (cheb_rounded (cheb_row (mesh_nodes p m 1) y + i)) (once (… + stride m 2 * t - stride m 1 * y + stride m 1 * i))) / mesh_nodes p m 1 = chebMean (mesh_nodes p m 1) (mesh_nodes p m 1) y fun y => chebMean (mesh_nodes p m 0) (mesh_nodes p m 0) x fun x => word (mesh_spot p m x y t) 9 z
  refine step fun y' hy => ?_
  --> y' : ℕ;  hy : y' < mesh_nodes p m 1
  --> ⊢ once (… + stride m 1 * y') = chebMean (mesh_nodes p m 0) (mesh_nodes p m 0) x fun x => word (mesh_spot p m x y' t) 9 z
  simp (disch := omega) only [once, spot_nodes, spot_row, spot_step, grid hx hy ht]
  --> ⊢ (∑ i ∈ range (mesh_nodes p m 0), fixed_minus (cheb_rounded (cheb_row (mesh_nodes p m 0) x + i)) (part (… + stride m 1 * y' - stride m 0 * x + stride m 0 * i))) / mesh_nodes p m 0 = …
  exact step fun x' hx => (grid hx hy ht (by omega)).2.2.2

end

end Jellium.Triangle

end Triangle.Shelves

section Triangle.PatchFacts

/-! # The matrices are positive on all triangles

The charts are cut into patches. On each, we replace the curves by polynomials, evaluate each entry
in fixed point on a mesh of Chebyshev's nodes, and interpolate. Those three errors are bounded in
advance, which ignores that the terms cancel. So most coefficients turn out to be tiny, and we drop
them. The checker takes an *allowance* for all errors from the diagonal, may shear what is left, and
factorises the control matrices of the result. -/

open Finset Numerics Real

namespace Jellium.Triangle

open Calculus

attribute [local congr] sum_below_congr

/-- The assertions about patches, and those before them. -/
structure PatchFacts : Prop extends MeshFacts where
  joins : ∀ i < join_count, ∀ v < 2, join_fits i v = 1
  whole : ∀ c < 3, patch_whole c < patch_count + join_count ∧ patch_chart (patch_whole c) = c ∧
    ∀ d < 2, patch_low (patch_whole c) d = 0 ∧ patch_high (patch_whole c) d = 1
  degrees : ∀ k < curve_count, curve_grade k 3 ≤ curve_highest
  samples : ∀ p < patch_count, 0 < patch_samples p ∧ ∀ s < 3,
    0 < sample_depth p s ∧ sample_reach p s < 1 ∧ side_centre p s * sample_reach p s < 1
  noise : ∀ p < patch_count, ∀ m < tier_count, ∀ i < tier_high m 6,
    twist_noise (i / 2) ≤ patch_noise p
  cubes : ∀ p < patch_count, ∀ j < lemma_count, cube_rows (patch_cube p j) = lemma_rows j ∧
    ∀ a < lemma_rows j, ∀ b < lemma_rows j, cube_fits p j a b = 1
  passes : patches_pass patch_count = 1

variable {j m n p z : ℕ} {x y t : ℝ} {P : Proxy p} {zoom D : ℕ → ℕ} {coeff : Coeffs}

/-- An allowance is taken from the first coefficient. -/
theorem cubeSum_allowance {C : ℕ → ℕ → ℕ → ℕ} {e spare : ℕ} (le : spare ≤ C 0 0 0)
    (fits : ∀ i < D 0, ∀ j < D 1, ∀ k < D 2, C i j k ≤ 2 * fixed_one)
    (even : spare = 0 ∨ e % 2 = 0 ∧ ∀ d < 3, 0 < D d) :
    cubeSum D e (fun i j k => fixed_value <|
        min (C i j k) (2 * fixed_one) - if i + j + k = 0 then spare else 0) x y t +
      spare / fixed_one = cubeSum D (e % 2) (fixed_value <| C · · ·) x y t := by
  have each (i j k) : fixed_value (C i j k - if i + j + k = 0 then spare else 0) =
      fixed_value (C i j k) - if i + j + k = 0 then (spare / fixed_one : ℝ) else 0 := by
    split_ifs with zero
    --> zero : i + j + k = 0  ⊢ fixed_value (C i j k - spare) = fixed_value (C i j k) - ↑spare / ↑fixed_one
    · simp_all [fixed_value, sub_div, sub_right_comm]
    --> zero : ¬i + j + k = 0  ⊢ fixed_value (C i j k - 0) = fixed_value (C i j k) - 0
    · simp
  simp +contextual only [cubeSum, gridSum, min_eq_left, fits, each, Nat.mod_mod]
  obtain zero | ⟨even, pos⟩ := even
  --> zero : spare = 0  ⊢ (long)
  · simp [zero]
  --> even : e % 2 = 0;  pos : ∀ d < 3, 0 < D d  ⊢ (long)
  · simp [mul_sub, ite_and, even, pos]

/-- The heights and loads cancel, and only the scales of the two rows are left. -/
theorem ViewFacts.partSum_scaledView (h : ViewFacts) (hj : j < lemma_count) {a b : ℕ}
    (ha : a < lemma_rows j) (hb : b < lemma_rows j) :
    partSum (lemma_part j (cube_entry a b)) (feed_size p) (scaledView p x y t) =
      patch_scale p (lemma_row j + a) * patch_scale p (lemma_row j + b) *
        partSum (lemma_part j (cube_entry a b)) feed_factor (exactView (patch_chart p)
          (patch_point p 0 x) (patch_point p 1 y) (patch_point p 2 t)) := by
  simp only [partSum, pileSum, mul_sum, exactView_eq, mul_assoc, Complex.re_ofReal_mul]
  refine sum_below_congr rfl fun i hi => ?_
  --> i : ℕ;  hi : i < pile_length part_feeds (lemma_part j (cube_entry a b))  ⊢ (long)
  obtain ⟨-, -, -, -, rows | rows, -⟩ := of_flag (h.feeds j hj a ha b hb i hi)
  --> rows : lead_row (feed_lead (pile_start part_feeds (lemma_part j (cube_entry a b)) + i)) 0 = lemma_row j + a ∧ lead_row (feed_lead (pile_start part_feeds (lemma_part j (cube_entry a b)) + i)) 1 = lemma_row j + b
  --> ⊢ (long)
  all_goals
    simp only [feed_size, prod_range_succ, prod_range_zero, rows]
    ring

theorem patch_passes_of_lt (h : patches_pass n = 1) (hp : p < n) : patch_passes p = 1 := by
  induction hp with rw [patches_pass, ite_eq_right (by simp), mul_eq_one, Nat.succ_sub_one] at h
  --> h : patches_pass p = 1 ∧ patch_passes p = 1
  | refl => exact h.2
  --> a✝ : p.succ.le m✝;  ih : patches_pass m✝ = 1 → patch_passes p = 1
  --> h : patches_pass m✝ = 1 ∧ patch_passes m✝ = 1
  | step _ ih => exact ih h.1

namespace PatchFacts

variable (h : PatchFacts) (hp : p < patch_count) (passes : P.Passes zoom coeff)
include h hp passes

theorem isSampled : P.IsSampled := ⟨h.toMeshFacts, hp, h.degrees, h.samples p hp, passes.curves⟩

/-- The error of rounding, at a node. -/
theorem near_part {i k : ℕ} {word : ℕ → ℕ → ℕ} (wired : part_wired z = 1)
    (zoomed : pileSum part_feeds z (|feed_size p ·|) ≤ zoom z) (parity : part_parity z < 2)
    (hk : k < mesh_nodes p (part_tier z) 2)
    (node : P.Computes zoom (part_tier z) (mesh_geometry p (part_tier z) i j k) word) :
    letI N := mesh_nodes p (part_tier z)
    Near (word 9 z)
      (P.part z (cos (nodeAngle (N 0) i)) (cos (nodeAngle (N 1) j)) (cos (nodeAngle (2 * N 2) k)))
      (zoom z) (partNoise zoom (feed_size p) (patch_noise p) z) := by
  obtain ⟨hm, -⟩ := of_flag wired
  --> hm : part_tier z < tier_count
  have hx {α} := h.chart.patch_point_mem hp 0 (cos_mem_Icc α)
  --> hx : ∀ {α : ℝ}, patch_point p 0 (cos α) ∈ Set.Icc 0 1
  have hy {α} := h.chart.patch_point_mem hp 1 (cos_mem_Icc α)
  --> hy : ∀ {α : ℝ}, patch_point p 1 (cos α) ∈ Set.Icc 0 1
  have ht {α} := h.chart.last_mem hp (cos_mem_Icc α)
  --> ht : ∀ {α : ℝ}, patch_point p 2 (cos α) ∈ Set.Icc (-1) 1
  refine h.circuit.near_part wired ⟨node.toIsCircuit, chartMonomial_mem hx hy, ht,
    fun s hs c has => ?_, fun n q hq has => ?_⟩ (passes.zoomed z) zoomed (fun w wired => ?_) parity
  --> s : ℕ;  hs : s < 3;  c : ℕ;  has : tier_has (part_tier z) s c = 1
  --> ⊢ Near (word s c) (P.curve … … … s c) 1 ↑(patch_noise p)
  · obtain ⟨-, room, noise⟩ := passes.curves c (h.circuit.curve_lt hm hs has) s hs
    --> room : ∑ l ∈ range (patch_length p s c), |P.term s c l| ≤ 1
    --> noise : ∑ l ∈ range (patch_length p s c), (|P.term s c l| * (110 + ↑l * 4) + 2) ≤ ↑(patch_noise p)
    rw [node.curves s hs c has, mesh_geometry, ite_eq_left hs]
    exact (near_curveWord room).mono rfl le_rfl noise
  --> n q : ℕ;  hq : q < 2;  has : tier_has (part_tier z) 6 (2 * n + q) = 1
  --> ⊢ Near (word 6 (2 * n + q)) (listedTwist (patch_chart p) (patch_point p 0 …) (patch_point p 1 …) (patch_point p 2 …) n * Complex.I ^ q).re 1 ↑(patch_noise p)
  · have noise := h.noise p hp _ hm _ (of_flag has).2
    --> noise : twist_noise ((2 * n + q) / 2) ≤ patch_noise p
    simp only [node.twists _ has, digit_eq hq] at noise ⊢
    --> noise : twist_noise n ≤ patch_noise p
    --> ⊢ Near (twistWord (mesh_geometry p (part_tier z) i j k) n q) … 1 ↑(patch_noise p)
    refine .mono (near_twistWord hx hy ht
      (h.chart.last_nonneg hp (cos_mem_Icc _) (cos_nodeAngle_nonneg hk)) (fun v hv => ?_)
      (fun v => ?_) n q) rfl le_rfl (Nat.cast_le.2 noise)
    --> v : ℕ;  hv : v < 2
    --> ⊢ mesh_geometry p (part_tier z) i j k (v + 3) = fixed_angle (arccos (cosine v (ratio (patch_chart p) … …) …) + ↑v * π)
    · exact (ite_eq_right (by omega)).trans (ite_eq_left (by omega))
    --> v : ℕ  ⊢ mesh_geometry p (part_tier z) i j k (v + 5) = fixed_round (base (patch_chart p) v … … …)
    · exact (ite_eq_right (by omega)).trans (ite_eq_right (by omega))
  --> w : ℕ;  wired : view_wired (part_tier z) w 0 = 1
  --> ⊢ ‖viewValue (patch_chart p) (patch_point p 0 …) (patch_point p 1 …) (patch_point p 2 …) w (slotWeight P.weight w) (P.curve (cos (nodeAngle (mesh_nodes p (part_tier z) 0) i)) (cos (nodeAngle (mesh_nodes p (part_tier z) 1) j)) (cos (nodeAngle (2 * mesh_nodes p (part_tier z) 2) k)))‖ ≤ viewMass P.weight w ∧ viewMass P.weight w ≤ 1
  · rw [← P.viewBound_three]
    --> ⊢ … ≤ P.viewBound w 3 ∧ P.viewBound w 3 ≤ 1
    exact ⟨((h.isSampled hp passes).shadows (cos_mem_Icc _) (cos_mem_Icc _) (cos_mem_Icc _) hm
      wired).size, passes.masses w (of_flag wired).1⟩

variable (hx : x ∈ Set.Icc (-1) 1) (hy : y ∈ Set.Icc (-1) 1) (ht : t ∈ Set.Icc (-1) 1)
include hx hy ht

/-- **Each part is near the polynomial that we keep.** -/
theorem abs_sub_le_error (wired : part_wired z = 1)
    (zoomed : pileSum part_feeds z (|feed_size p ·|) ≤ zoom z) (parity : part_parity z < 2)
    (le : ∀ d < 3, D d ≤ mesh_nodes p (part_tier z) d) :
    (∀ i < D 0, ∀ j < D 1, ∀ k < D 2, coeff z i j k ≤ 2 * fixed_one) ∧
      |partSum z (feed_size p) (scaledView p x y t) / 8 -
        cubeSum D (part_parity z) (fixed_value <| coeff z · · ·) x y t| ≤
          P.error zoom coeff D z := by
  obtain ⟨word, words⟩ := passes.coeffs z wired
  --> word : ℕ → ℕ → ℕ → ℕ → ℕ → ℕ
  --> words : ∀ x < mesh_nodes p (part_tier z) 0, ∀ y < mesh_nodes p (part_tier z) 1, ∀ t < mesh_nodes p (part_tier z) 2, P.Computes zoom (part_tier z) (mesh_geometry p (part_tier z) x y t) (word x y t) ∧ coeff z x y t = roundedCoeff (mesh_nodes p (part_tier z)) (part_parity z) (fun x1 x2 x3 => word x1 x2 x3 9 z) x y t
  have nodes := h.nodes p hp _ (of_flag wired).1
  --> nodes : ∀ d < 3, 0 < mesh_nodes p (part_tier z) d ∧ mesh_whole p (part_tier z) d ≤ cheb_most
  have values (i hi j hj k hk) :=
    h.near_part hp passes wired zoomed parity hk (words i hi j hj k hk).1
  --> values : ∀ i < mesh_nodes p (part_tier z) 0, ∀ j < mesh_nodes p (part_tier z) 1, ∀ k < mesh_nodes p (part_tier z) 2, Near (word i j k 9 z) (P.part z (cos (nodeAngle (mesh_nodes p (part_tier z) 0) i)) (cos (nodeAngle (mesh_nodes p (part_tier z) 1) j)) (cos (nodeAngle (2 * mesh_nodes p (part_tier z) 2) k))) (↑(zoom z)) (partNoise zoom (feed_size p) (patch_noise p) z)
  have coeffs (i hi j hj k hk) := (words i hi j hj k hk).2.symm ▸
    near_roundedCoeff parity hi hj hk (nodes · · |>.2) (values · · · · · · |>.le)
  --> coeffs : ∀ i < mesh_nodes p (part_tier z) 0, ∀ j < mesh_nodes p (part_tier z) 1, ∀ k < mesh_nodes p (part_tier z) 2, Near (coeff z i j k) (cubeCoeff (mesh_nodes p (part_tier z)) (part_parity z) (fun x1 x2 x3 => fixed_value (word x1 x2 x3 9 z)) i j k / 8) 1 12
  refine ⟨fun i hi j hj k hk => (coeffs i (by grind only [le 0]) j (by grind only [le 1]) k
    (by grind only [le 2])).le, ?_⟩
  -- The part is near its proxy, that is near its interpolant, and that is near the terms we keep.
  --> ⊢ |partSum z (feed_size p) (scaledView p x y t) / 8 - cubeSum D (part_parity z) (fun x1 x2 x3 => fixed_value (coeff z x1 x2 x3)) x y t| ≤ P.error zoom coeff D z
  have interpolation := abs_sub_cubeSum_le (N := mesh_nodes p (part_tier z))
    (Λ := (cheb_constant <| mesh_whole p (part_tier z) ·))
    (fun d hd => ⟨(nodes d hd).1, h.chart.depths.2.2 p hp d hd⟩)
    (fun d hd => sum_abs_lagrange_le (by grind only [unfolded, nodes d hd])
      (Nat.le_mul_of_pos_left _ two_pos) <|
      of_flag (h.lebesgue _ (Nat.lt_succ_of_le (nodes d hd).2)))
    (P.part_neg h.chart hp parity)
    (fun d hd _ hx _ hy _ ht => (h.isSampled hp passes).mild_part hx hy ht hd wired)
    (values · · · · · · |>.error) hx hy ht
  refine (abs_sub_le ..).trans <| add_le_add ?_ <|
    (abs_cubeSum_sub_le le (coeffs · · · · · · |>.error)).trans_eq ?_
  --> ⊢ |… - cubeSum (mesh_nodes p (part_tier z)) (part_parity z) (fun x1 x3 x5 => cubeCoeff (mesh_nodes p (part_tier z)) (part_parity z) (fun x1 x2 x3 => fixed_value (word x1 x2 x3 9 z)) x1 x3 x5 / 8) x y t| ≤ P.partError zoom z / 8
  · simp only [cubeSum, gridSum, mul_div_assoc', ← sum_div, ← sub_div, abs_div, Nat.abs_ofNat]
    --> ⊢ |… - ∑ i ∈ range (mesh_nodes p (part_tier z) 0), cos (↑i * arccos x) * ∑ i_1 ∈ range (mesh_nodes p (part_tier z) 1), cos (↑i_1 * arccos y) * ∑ i_2 ∈ range (mesh_nodes p (part_tier z) 2), cos (↑(2 * i_2 + part_parity z % 2) * arccos t) * cubeCoeff (mesh_nodes p (part_tier z)) (part_parity z) … i i_1 i_2| / 8 ≤ P.partError zoom z / 8
    gcongr
    --> ⊢ … ≤ P.partError zoom z
    exact (abs_sub_le ..).trans <|
      add_le_add ((h.isSampled hp passes).abs_sub_part_le hx hy ht wired) interpolation
  · push_cast [abs_fixed_value, sum_div, add_div, ite_div, zero_div]
    rfl

/-- The matrix is near one that passes at its controls, with an allowance for that error. -/
theorem isPositiveAt_patch (views : ViewFacts) (hj : j < lemma_count) :
    IsPositiveAt (patch_chart p) (patch_point p 0 x) (patch_point p 1 y)
      (patch_point p 2 t) j := by
  obtain ⟨allowance, test, entries, shear, pass⟩ := passes.lemmas j hj
  --> allowance : ℕ → ℕ;  test : GramTest
  --> entries : ∀ a < lemma_rows j, ∀ b < lemma_rows j, (pileSum part_feeds (lemma_part j (cube_entry a b)) fun x => |feed_size p x|) ≤ ↑(zoom (lemma_part j (cube_entry a b))) ∧ allowance (cube_entry a b) ≤ coeff (lemma_part j (cube_entry a b)) 0 0 0 ∧ (a = b ∨ allowance (cube_entry a b) = 0) ∧ (a ≠ b ∨ P.debt zoom coeff j a ≤ ↑(allowance (cube_entry a b)) / ↑fixed_one)
  --> shear : ShearPasses (patch_cube p j) fun e x y t => min (coeff (lemma_part j e) x y t) (2 * fixed_one) - if x + y + t = 0 then allowance e else 0
  --> pass : test.cube (patch_cube p j) (sheared (patch_cube p j) fun e x y t => min (coeff (lemma_part j e) x y t) (2 * fixed_one) - if x + y + t = 0 then allowance e else 0) = 1
  obtain ⟨rows, fits⟩ := h.cubes p hp j hj
  --> rows : cube_rows (patch_cube p j) = lemma_rows j
  --> fits : ∀ a < lemma_rows j, ∀ b < lemma_rows j, cube_fits p j a b = 1
  obtain ⟨B, positive, close⟩ := rows ▸ shear.exists_psd pass (by omega) x y t
  --> B : ℕ → ℕ → ℝ;  positive : psd (lemma_rows j) B
  --> close : ∀ a < lemma_rows j, ∀ b < lemma_rows j, |cubeSum (shear_terms (patch_cube p j) (cube_entry a b)) (cube_odd (patch_cube p j) a + cube_odd (patch_cube p j) b) (fun x1 x2 x3 => fixed_value (min (coeff (lemma_part j (cube_entry a b)) x1 x2 x3) (2 * fixed_one) - if x1 + x2 + x3 = 0 then allowance (cube_entry a b) else 0)) x y t - B a b| ≤ shear_error (patch_cube p j) a b
  choose scale price parity terms using
    fun a ha b hb => of_flag (fits a ha b hb)
  --> scale : ∀ a < lemma_rows j, ∀ b < lemma_rows j, 0 < patch_scale p (lemma_row j + a)
  --> price : ∀ a < lemma_rows j, ∀ b < lemma_rows j, 0 < cube_price (patch_cube p j) a
  --> parity : ∀ a < lemma_rows j, ∀ b < lemma_rows j, part_parity (lemma_part j (cube_entry a b)) = (cube_odd (patch_cube p j) a + cube_odd (patch_cube p j) b) % 2
  --> terms : ∀ a < lemma_rows j, ∀ b < lemma_rows j, ∀ d < 3, shear_terms (patch_cube p j) (cube_entry a b) d ≤ mesh_nodes p (part_tier (lemma_part j (cube_entry a b))) d ∧ 0 < shear_terms (patch_cube p j) (cube_entry a a) d
  refine psd_of_scaled (psd_of_prices
    (A := fun a b => partSum (lemma_part j (cube_entry a b)) (feed_size p) (scaledView p x y t) / 8)
    positive (fun a ha => price a ha a ha)
    (fun a ha => (entries a ha a ha).2.2.2.neg_resolve_left rfl)
    (fun a b => by simp only [cube_entry_comm a, shear_error, and_comm, add_comm a])
    fun a ha b hb => ?_)
    (fun a => √8 / patch_scale p (lemma_row j + a)) fun a ha b hb => ?_
  --> a : ℕ;  ha : a < lemma_rows j;  b : ℕ;  hb : b < lemma_rows j
  --> ⊢ |partSum (lemma_part j (cube_entry a b)) (feed_size p) (scaledView p x y t) / 8 - (B a b + if a = b then ↑(allowance (cube_entry a a)) / ↑fixed_one else 0)| ≤ P.error zoom coeff (shear_terms (patch_cube p j) (cube_entry a b)) (lemma_part j (cube_entry a b)) + shear_error (patch_cube p j) a b
  · obtain ⟨zoomed, le, diagonal, -⟩ := entries a ha b hb
    --> zoomed : (pileSum part_feeds (lemma_part j (cube_entry a b)) fun x => |feed_size p x|) ≤ ↑(zoom (lemma_part j (cube_entry a b)))
    --> le : allowance (cube_entry a b) ≤ coeff (lemma_part j (cube_entry a b)) 0 0 0
    --> diagonal : a = b ∨ allowance (cube_entry a b) = 0
    specialize parity a ha b hb
    --> parity : part_parity (lemma_part j (cube_entry a b)) = (cube_odd (patch_cube p j) a + cube_odd (patch_cube p j) b) % 2
    obtain ⟨fits, near⟩ := h.abs_sub_le_error hp passes hx hy ht (h.circuit.parts j hj a ha b hb)
      zoomed (by omega) (terms a ha b hb · · |>.1)
    --> fits : ∀ i < shear_terms (patch_cube p j) (cube_entry a b) 0, ∀ j_1 < shear_terms (patch_cube p j) (cube_entry a b) 1, ∀ k < shear_terms (patch_cube p j) (cube_entry a b) 2, coeff (lemma_part j (cube_entry a b)) i j_1 k ≤ 2 * fixed_one
    --> near : |partSum (lemma_part j (cube_entry a b)) (feed_size p) (scaledView p x y t) / 8 - cubeSum (shear_terms (patch_cube p j) (cube_entry a b)) (part_parity (lemma_part j (cube_entry a b))) (fun x1 x2 x3 => fixed_value (coeff (lemma_part j (cube_entry a b)) x1 x2 x3)) x y t| ≤ P.error zoom coeff (shear_terms (patch_cube p j) (cube_entry a b)) (lemma_part j (cube_entry a b))
    rw [parity, ← cubeSum_allowance le fits <| diagonal.symm.imp_right <| by
      --> near : |… - cubeSum … ((cube_odd (patch_cube p j) a + cube_odd (patch_cube p j) b) % 2) … x y t| ≤ …
      --> ⊢ a = b → (cube_odd (patch_cube p j) a + cube_odd (patch_cube p j) b) % 2 = 0 ∧ ∀ d < 3, 0 < shear_terms (patch_cube p j) (cube_entry a b) d
      rintro rfl; exact ⟨by omega, (terms a ha a ha · · |>.2)⟩] at near
    --> near : |… - (cubeSum … (cube_odd (patch_cube p j) a + cube_odd (patch_cube p j) b) (fun i j_1 k => fixed_value (min (coeff (lemma_part j (cube_entry a b)) i j_1 k) (2 * fixed_one) - if i + j_1 + k = 0 then allowance (cube_entry a b) else 0)) x y t + ↑(allowance (cube_entry a b)) / ↑fixed_one)| ≤ …
    refine le_trans (le_of_eq ?_) ((abs_add_le ..).trans (add_le_add near (close a ha b hb)))
    congr 1
    split_ifs with eq
    --> eq : a = b  ⊢ (long)
    exacts [by rw [eq]; ring, by simp [diagonal.resolve_left eq]]
  --> a : ℕ;  ha : a < lemma_rows j;  b : ℕ;  hb : b < lemma_rows j
  --> ⊢ partSum (lemma_part j (cube_entry a b)) feed_factor (exactView (patch_chart p) (patch_point p 0 x) (patch_point p 1 y) (patch_point p 2 t)) = √8 / patch_scale p (lemma_row j + a) * (√8 / patch_scale p (lemma_row j + b)) * (partSum (lemma_part j (cube_entry a b)) (feed_size p) (scaledView p x y t) / 8)
  · rw [views.partSum_scaledView hj ha hb, div_mul_div_comm, mul_self_sqrt (by simp)]
    --> ⊢ … = 8 / (patch_scale p (lemma_row j + a) * patch_scale p (lemma_row j + b)) * (patch_scale p (lemma_row j + a) * patch_scale p (lemma_row j + b) * partSum (lemma_part j (cube_entry a b)) feed_factor (exactView (patch_chart p) (patch_point p 0 x) (patch_point p 1 y) (patch_point p 2 t)) / 8)
    field [(scale a ha a ha).ne', (scale b hb b hb).ne']

omit hp passes hx hy

/-- The matrices are positive on the patches, and so on their joins. -/
theorem isPositiveAt {z : ℕ → ℝ} (views : ViewFacts) (hj : j < lemma_count)
    (lt : p < patch_count + join_count)
    (mem : ∀ d < 2, z d ∈ Set.Icc (patch_low p d) (patch_high p d)) :
    IsPositiveAt (patch_chart p) (z 0) (z 1) t j := by
  induction p using Nat.strong_induction_on with | _ p ih
  --> ih : ∀ m < p, m < patch_count + join_count → (∀ d < 2, z d ∈ Set.Icc (patch_low m d) (patch_high m d)) → IsPositiveAt (patch_chart m) (z 0) (z 1) t j
  obtain hp | hp := lt_or_ge p patch_count
  --> hp : p < patch_count
  · obtain ⟨P, zoom, coeff, passes⟩ := exists_passes (patch_passes_of_lt h.passes hp)
    --> P : Proxy p;  zoom : ℕ → ℕ;  coeff : Coeffs;  passes : P.Passes zoom coeff
    choose u inside eq using fun d hd => (h.chart.image_plane hp hd).ge (mem d hd)
    --> u : (d : ℕ) → d < 2 → ℝ;  inside : ∀ (d : ℕ) (hd : d < 2), u d hd ∈ Set.Icc (-1) 1
    --> eq : ∀ (d : ℕ) (hd : d < 2), patch_point p d (u d hd) = z d
    obtain ⟨t, last, rfl⟩ := (h.chart.image_last hp).ge ht
    --> last : t ∈ Set.Icc (-1) 1;  ht : patch_point p 2 t ∈ Set.Icc (-1) 1
    --> ih : ∀ m < p, m < patch_count + join_count → … → IsPositiveAt (patch_chart m) (z 0) (z 1) (patch_point p 2 t) j
    --> ⊢ IsPositiveAt (patch_chart p) (z 0) (z 1) (patch_point p 2 t) j
    rw [← eq 0 two_pos, ← eq 1 one_lt_two]
    --> ⊢ IsPositiveAt (patch_chart p) (patch_point p 0 (u 0 ⋯)) (patch_point p 1 (u 1 ⋯)) (patch_point p 2 t) j
    exact h.isPositiveAt_patch hp passes (inside 0 two_pos) (inside 1 one_lt_two) last views hj
  --> hp : patch_count ≤ p
  obtain ⟨i, rfl⟩ := exists_add_of_le hp
  --> i : ℕ;  ih : ∀ m < patch_count + i, …;  lt : patch_count + i < patch_count + join_count
  --> mem : ∀ d < 2, z d ∈ Set.Icc (patch_low (patch_count + i) d) (patch_high (patch_count + i) d)
  --> hp : patch_count ≤ patch_count + i  ⊢ IsPositiveAt (patch_chart (patch_count + i)) (z 0) (z 1) t j
  obtain ⟨earlier, chart, box⟩ := of_flag <| h.joins i (by omega)
    (if z (join_axis i) ≤ patch_high (join_half i 0) (join_axis i) then 0 else 1) (by grind only)
  --> earlier : join_half i (if z (join_axis i) ≤ patch_high (join_half i 0) (join_axis i) then 0 else 1) < patch_count + i
  --> chart : patch_chart (join_half i (if z (join_axis i) ≤ patch_high (join_half i 0) (join_axis i) then 0 else 1)) = patch_chart (patch_count + i)
  exact chart ▸ ih _ earlier (by omega) fun d hd => by grind [box d hd, mem d hd]

omit ht in
/-- **Every matrix is positive at every point of the charts.** -/
theorem arePositive (views : ViewFacts) : ArePositive := fun j hj c hc x hx y hy t ht => by
  --> ⊢ IsPositiveAt c x y t j
  obtain ⟨lt, chart, box⟩ := h.whole c hc
  --> lt : patch_whole c < patch_count + join_count;  chart : patch_chart (patch_whole c) = c
  --> box : ∀ d < 2, patch_low (patch_whole c) d = 0 ∧ patch_high (patch_whole c) d = 1
  exact chart ▸ h.isPositiveAt (z := fun d => if d = 0 then x else y) ht views hj lt (by grind)

end PatchFacts

end Jellium.Triangle

end Triangle.PatchFacts

section Calculus.TripleFacts

/-! # Lemmas about three electrons

A sum over ordered triples of electrons is nonnegative if each triangle's six terms together are.
These are a quadratic form in whatever the triangle carries. It does not matter how the corners are
named, so we name them in such a way that the sides are sorted by length.

The coefficients of the form are called slabs. Each is a sum of terms that have one factor for each
side. The long identity sees these terms if there are few, and otherwise only a line. -/

open Finset Function Numerics Real
open scoped ComplexConjugate

namespace Jellium.Calculus

open Crystal (heading)
open Ground

attribute [local congr] sum_below_congr

/-- The six orders of the roots `1`, `2` and `3`. -/
noncomputable def reorder (i : ℕ) : ℕ → ℕ := root_image (triple_move i)

theorem reorder_spec : ∀ i < 6, triple_move i % 2 = 0 ∧
    (∀ v < 3, reorder i (v + 1) = triple_corner i v + 1) ∧
      ∀ a < 8, ∀ b < a, reorder i a ≠ reorder i b := by
  decide +kernel

theorem isShuffle_reorder {i : ℕ} (hi : i < 6) : IsShuffle 7 (reorder i) :=
  isShuffle_root_image (reorder_spec i hi).2.2

/-- They form a group. -/
theorem sum_reorder_comp {M : Type*} [AddCommMonoid M] (F : (ℕ → ℕ) → M) {i : ℕ} (hi : i < 6) :
    ∑ j ∈ range 6, F (reorder i ∘ reorder j) = ∑ j ∈ range 6, F (reorder j) := by
  obtain ⟨onto, table⟩ : letI k j := triple_corner i j + 3 * ((i / 3 + j / 3) % 2)
      (range 6).1.map k = (range 6).1 ∧
        ∀ j < 6, ∀ a ≤ 7, reorder i (reorder j a) = reorder (k j) a := by
    revert i
    --> ⊢ ∀ {i : ℕ}, i < 6 → …
    decide +kernel
  conv_rhs => rw [sum_eq_multiset_sum, ← onto, Multiset.map_map, ← sum_eq_multiset_sum]
  --> ⊢ … = ∑ x ∈ range 6, ((fun j => F (reorder j)) ∘ fun j => triple_corner i j + 3 * ((i / 3 + j / 3) % 2)) x
  refine sum_below_congr rfl fun j hj => congrArg F (funext fun a => ?_)
  --> j : ℕ;  hj : j < 6;  a : ℕ
  --> ⊢ (reorder i ∘ reorder j) a = reorder ((fun j => triple_corner i j + 3 * ((i / 3 + j / 3) % 2)) j) a
  rcases le_or_gt a 7 with ha | ha
  --> ha : a ≤ 7
  · exact table j hj a ha
  --> ha : 7 < a
  · simp only [comp, reorder, root_image, ha, or_true, ite_true]

/-- The sides of a triangle, sorted by length. -/
def IsSortedTriangle (r : ℕ → Point 2) : Prop := r 0 + r 1 + r 2 = 0 ∧ ‖r 0‖ ≤ ‖r 1‖ ∧ ‖r 1‖ ≤ ‖r 2‖

/-- The sides opposite the corners `y 1`, `y 2` and `y 3`. -/
noncomputable def sidesOf (y : ℕ → Point 2) (s : ℕ) : Point 2 :=
  y (reorder ((s + 1) % 3) 1) - y (reorder ((s + 1) % 3) 2)

theorem sidesOf_reorder (y : ℕ → Point 2) {i s : ℕ} (hi : i < 6) (hs : s < 3) :
    sidesOf (y ∘ reorder i) s = (-1 : ℝ) ^ (i / 3) • sidesOf y (triple_corner i s) := by
  have corner (i hi) := (reorder_spec i hi).2.1
  --> corner : ∀ i < 6, ∀ v < 3, reorder i (v + 1) = triple_corner i v + 1
  interval_cases i <;> interval_cases s <;> simp [sidesOf, corner, triple_corner]

theorem exists_isSortedTriangle (y : ℕ → Point 2) :
    ∃ i < 6, IsSortedTriangle (sidesOf (y ∘ reorder i)) := by
  have corner (i hi) := (reorder_spec i hi).2.1
  --> corner : ∀ i < 6, ∀ v < 3, reorder i (v + 1) = triple_corner i v + 1
  simp only [Nat.exists_lt_succ_right, IsSortedTriangle, sidesOf, comp]
  simp [corner, triple_corner, norm_sub_rev (y 3), norm_sub_rev (y 2) (y 1)]
  --> ⊢ ((((‖y 2 - y 3‖ ≤ ‖y 1 - y 3‖ ∧ ‖y 1 - y 3‖ ≤ ‖y 1 - y 2‖ ∨ ‖y 1 - y 3‖ ≤ ‖y 1 - y 2‖ ∧ ‖y 1 - y 2‖ ≤ ‖y 2 - y 3‖) ∨ ‖y 1 - y 2‖ ≤ ‖y 2 - y 3‖ ∧ ‖y 2 - y 3‖ ≤ ‖y 1 - y 3‖) ∨ ‖y 2 - y 3‖ ≤ ‖y 1 - y 2‖ ∧ ‖y 1 - y 2‖ ≤ ‖y 1 - y 3‖) ∨ ‖y 1 - y 3‖ ≤ ‖y 2 - y 3‖ ∧ ‖y 2 - y 3‖ ≤ ‖y 1 - y 2‖) ∨ ‖y 1 - y 2‖ ≤ ‖y 1 - y 3‖ ∧ ‖y 1 - y 3‖ ≤ ‖y 2 - y 3‖
  grind only

variable {e : Fin 2 → Point 2} {S : Sample e} {ρ : Labels (S.n ^ 2)} {i j b : ℕ}

/-- A total is nonnegative if the six orders add up to something nonnegative on each sorted
triangle. -/
theorem total_nonneg_of_sorted {y : ℕ}
    (h : ∀ ρ, IsLabelling ρ → ∀ x, IsSortedTriangle (sidesOf fun a => site (ρ a) x) →
      0 ≤ ((∑ i ∈ range 6, value S (ρ ∘ reorder i) y) x).re) (x) : 0 ≤ total S y x := by
  have six : 0 ≤ average fun ρ => ((∑ i ∈ range 6, value S (ρ ∘ reorder i) y) x).re :=
    average_nonneg fun ρ hρ => by
      --> ρ : Labels (S.n ^ 2);  hρ : IsLabelling ρ  ⊢ 0 ≤ ((∑ i ∈ range 6, value S (ρ ∘ reorder i) y) x).re
      obtain ⟨i, hi, sorted⟩ := exists_isSortedTriangle fun a => site (ρ a) x
      --> i : ℕ;  hi : i < 6;  sorted : IsSortedTriangle (sidesOf ((fun a => (site (ρ a)) x) ∘ reorder i))
      rw [← sum_reorder_comp (fun f => value S (ρ ∘ f) y) hi]
      --> ⊢ 0 ≤ ((∑ j ∈ range 6, value S (ρ ∘ reorder i ∘ reorder j) y) x).re
      exact h _ (hρ.comp (isShuffle_reorder hi)) x sorted
  simp only [average, _root_.sum_apply, Complex.re_sum, expect_sum_comm] at six
  --> six : 0 ≤ ∑ j ∈ range 6, univ.expect fun i => ((value S (labels i ∘ reorder j) y) x).re
  rwa [sum_below_congr rfl fun i hi => (isShuffle_reorder hi).average_comp S.seven_le
    (value S · y x |>.re), sum_const, nsmul_nonneg_iff (by simp)] at six

/-- The assertions about rows, slabs, trees and views. -/
structure TripleFacts : Prop where
  /-- The table of how the rows change, under the six orders and conjugation, is right. -/
  images : ∀ r < row_count, ∀ move < 7, node_vanishes (RowIdentity r move) = 1
  /-- The polynomial that the certificate quotes is this form. -/
  slabs : ∀ j < lemma_count, lemma_node j = Slabs (lemma_first j) (lemma_slabs j)
  trees : ∀ u < tree_count, tree_fits u = 1
  views : Triangle.ViewFacts

theorem value_reorder (hρ : IsLabelling ρ) (hi : i < 6) (y : ℕ) :
    value S ρ (Image y (triple_move i)) = value S (ρ ∘ reorder i) y := by
  rw [value_image hρ, mirror_apply, ite_eq_left (reorder_spec i hi).1, reorder]

theorem value_mirrored (hρ : IsLabelling ρ) (hi : i < 2) (y : ℕ) (x) :
    value S ρ (Image y i) x = conj^[i] (value S ρ y x) := by
  rw [value_image hρ, mirror_apply, root_image_of_lt (by omega)]
  --> ⊢ (if i % 2 = 0 then value S (ρ ∘ id) y else star (value S (ρ ∘ id) y)) x = …
  interval_cases i <;> rfl

theorem IsLabelling.bond_apply (hρ : IsLabelling ρ) (K : Kernel) (x) (a b : ℕ)
    (ha : 0 < a ∧ a ≤ 7 := by simp) (hb : 0 < b ∧ b ≤ 7 := by simp) :
    S.bond (ρ a) (ρ b) K x = K (site (ρ a) x - site (ρ b) x) := by
  obtain ⟨i, hi⟩ := hρ.exists_some a
  --> i : Fin (S.n ^ 2);  hi : ρ a = some i
  obtain ⟨j, hj⟩ := hρ.exists_some b
  --> j : Fin (S.n ^ 2);  hj : ρ b = some j
  simp [hi, hj, site]

theorem ProfileFacts.value_side (h : ProfileFacts) (hρ : IsLabelling ρ) {k : ℕ}
    (hk : k / 2 < profile_count) (s : ℕ) (x) : value S ρ (Side k s) x =
      conj^[k % 2] (profile (k / 2) (sidesOf (fun a => site (ρ a) x) s)) := by
  have lt : (s + 1) % 3 < 6 := by omega
  have hσ := hρ.comp (isShuffle_reorder lt)
  --> hσ : IsLabelling (ρ ∘ reorder ((s + 1) % 3))
  rw [Side, value_mirrored hρ (by omega), value_reorder hρ lt, h.value_profileNode hk fun _ => hσ,
    hσ.bond_apply _ _ 1 2]
  --> ⊢ (⇑(starRingEnd ℂ))^[k % 2] ((profile (k / 2)) ((site ((ρ ∘ reorder ((s + 1) % 3)) 1)) x - (site ((ρ ∘ reorder ((s + 1) % 3)) 2)) x)) = …
  rfl

/-- A slab is its two rows, times a function of the three sides. -/
theorem value_slab (hρ : IsLabelling ρ) (b : ℕ) (x) : value S ρ (Slab b) x =
    value S ρ (row_node (slab_row b 0)) x * value S ρ (row_node (slab_row b 1)) x *
      Triangle.slabValue b (sidesOf fun a => site (ρ a) x) fun k s => value S ρ (Side k s) x := by
  have corner (i hi) := (reorder_spec i hi).2.1
  --> corner : ∀ i < 6, ∀ v < 3, reorder i (v + 1) = triple_corner i v + 1
  simp only [Slab, Triangle.slabValue]
  split_ifs
  --> h✝ : slab_tiles b = 0
  --> ⊢ (value S ρ (Times (Times (row_node (slab_row b 0)) (row_node (slab_row b 1))) (Times (Times (Times (Side (slab_side b 0) 0) (Side (slab_side b 1) 1)) (Side (slab_side b 2) 2)) (Line (slab_body b))))) x = … * ((∏ x_1 ∈ range 3, (value S ρ (Side (slab_side b x_1) x_1)) x) * lineSum (slab_body b) fun l n l' k => (arm l n) (sidesOf (fun a => (site (ρ a)) x) 2) * (arm l' k) (-sidesOf (fun a => (site (ρ a)) x) 1))
  · simp [prod_range_succ, value_line, lineSum, hρ.bond_apply _ x 1 2, hρ.bond_apply _ x 1 3,
      sidesOf, corner, triple_corner]
  --> h✝ : ¬slab_tiles b = 0  ⊢ (long)
  · simp [prod_range_succ, value_tree Tiles.eq_1, Tile]

/-- **The lemmas hold.** So the paper's forms `Q₃` and `Q₃′` have nonnegative totals, which is all
that `GasFacts.hasCertificate` still needed. -/
theorem TripleFacts.lemmasHold (h : TripleFacts) (profiles : ProfileFacts)
    (patches : Triangle.PatchFacts) : LemmasHold := by
  refine fun j hj _ S => total_nonneg_of_sorted fun ρ hρ x ⟨closed, le⟩ => ?_
  -- Find the triangle in a chart, where the real matrix is positive.
  --> j : ℕ;  hj : j < lemma_count;  x✝¹ : Fin 2 → Point 2;  S : Sample x✝¹;  ρ : Labels (S.n ^ 2)
  --> hρ : IsLabelling ρ;  x : Config 2 (S.n ^ 2);  x✝ : IsSortedTriangle (sidesOf fun a => (site (ρ a)) x)
  --> closed : sidesOf (fun a => (site (ρ a)) x) 0 + sidesOf (fun a => (site (ρ a)) x) 1 + sidesOf (fun a => (site (ρ a)) x) 2 = 0
  --> le : ‖sidesOf (fun a => (site (ρ a)) x) 0‖ ≤ ‖sidesOf (fun a => (site (ρ a)) x) 1‖ ∧ ‖sidesOf (fun a => (site (ρ a)) x) 1‖ ≤ ‖sidesOf (fun a => (site (ρ a)) x) 2‖
  --> ⊢ 0 ≤ ((∑ i ∈ range 6, value S (ρ ∘ reorder i) (lemma_node j)) x).re
  let z := Complex.orthonormalBasisOneI.repr.symm
  obtain ⟨c, hc, _, hx, _, hy, t, ht, φ, turns, sides⟩ :=
    Triangle.exists_chart (z := (z <| sidesOf (fun a => site (ρ a) x) ·))
      (by rw [← map_add, ← map_add, closed, map_zero]) (by simp only [z.norm_map, le])
      (by simp only [z.norm_map, le])
  --> c : ℕ;  hc : c < 3;  w✝¹ : ℝ;  hx : w✝¹ ∈ Set.Icc 0 1;  w✝ : ℝ;  hy : w✝ ∈ Set.Icc 0 1;  t : ℝ
  --> ht : t ∈ Set.Icc (-1) 1;  φ : ℕ → ℝ
  --> turns : ∀ v < 2, φ (2 * v) = Triangle.bearing v (Triangle.ratio c w✝¹ w✝) t + φ 1
  --> sides : ∀ v < 3, z (sidesOf (fun a => (site (ρ a)) x) v) = ↑‖z (sidesOf (fun a => (site (ρ a)) x) v)‖ * cis (φ v) ∧ Triangle.HasSide c v w✝¹ w✝ t ‖z (sidesOf (fun a => (site (ρ a)) x) v)‖
  obtain ⟨polar, sides⟩ := forall₂_and.1 sides
  --> polar : ∀ x_1 < 3, z (sidesOf (fun a => (site (ρ a)) x) x_1) = ↑‖z (sidesOf (fun a => (site (ρ a)) x) x_1)‖ * cis (φ x_1)
  --> sides : ∀ x_1 < 3, Triangle.HasSide c x_1 w✝¹ w✝ t ‖z (sidesOf (fun a => (site (ρ a)) x) x_1)‖
  have image {r} (hr move lt) := value_eq_of_vanishes (ρ := ρ) (h.images r hr move lt)
  --> image : ∀ {r : ℕ}, r < row_count → ∀ move < 7, value S ρ (Image (row_node r) (if move < 6 then triple_move move else 1)) = value S ρ (row_node (row_image r move))
  have labels {o} (ho : o < 6) := hρ.comp (isShuffle_reorder ho)
  --> labels : ∀ {o : ℕ}, o < 6 → IsLabelling (ρ ∘ reorder o)
  refine (h.views.form_nonneg hj ⟨hc, hx, hy, ht, turns, sides⟩
    (patches.arePositive h.views j hj c hc _ hx _ hy t ht) (U := fun r => value S ρ (row_node r) x)
    (V := fun b o => Triangle.slabValue b (sidesOf ((fun a => site (ρ a) x) ∘ reorder o))
      fun k s => value S (ρ ∘ reorder o) (Side k s) x) (fun r hr => ?_) fun w hw => ?_).trans_eq ?_
  --> r : ℕ;  hr : r < row_count
  --> ⊢ (value S ρ (row_node (row_mirror r))) x = (starRingEnd ℂ) ((value S ρ (row_node r)) x)
  · simp [row_mirror, ← image hr, value_mirrored hρ]
  -- In each of the six orders, a slab is its tree.
  --> w : ℕ;  hw : w < 6 * tree_count
  --> ⊢ (Triangle.slabValue (tree_slab (w / 6)) (sidesOf ((fun a => (site (ρ a)) x) ∘ reorder (w % 6))) fun k s => (value S (ρ ∘ reorder (w % 6)) (Side k s)) x) = Triangle.reorderedTree w (fun v => ‖z (sidesOf (fun a => (site (ρ a)) x) v)‖) φ
  · have ho : w % 6 < 6 := by omega
    refine Triangle.slabValue_eq profiles (h.trees _ (by omega)) (fun _ => norm_nonneg _)
      (fun s hs => ?_) fun k hk s => profiles.value_side (labels ho) hk s x
    --> s : ℕ;  hs : s < 3
    --> ⊢ sidesOf … s = … (triple_corner (w % 6) s) • heading (φ (triple_corner (w % 6) s) + ↑(w % 6 / 3) * π)
    rw [sidesOf_reorder _ ho hs, Triangle.heading_add_nat_mul_pi, smul_comm]
    --> ⊢ (-1) ^ (w % 6 / 3) • sidesOf (fun a => (site (ρ a)) x) (triple_corner (w % 6) s) = (-1) ^ (w % 6 / 3) • … • heading (φ (triple_corner (w % 6) s))
    refine congrArg _ (z.injective ((polar _ (Triangle.triple_corner_lt ..)).trans ?_))
    --> ⊢ ↑‖z (sidesOf (fun a => (site (ρ a)) x) (triple_corner (w % 6) s))‖ * cis (φ (triple_corner (w % 6) s)) = z (… • …)
    simp [z, heading, cis, Complex.exp_mul_I, mul_add]
  -- The form that is thus nonnegative is the sum of the lemma's polynomial over those orders.
  --> ⊢ ∑ b ∈ range (lemma_slabs j), ∑ o ∈ range 6, ((fun v => (value S ρ (row_node (row_image (slab_row (lemma_first j + b) v) o))) x) 0 * (fun v => (value S ρ (row_node (row_image (slab_row (lemma_first j + b) v) o))) x) 1 * Triangle.slabValue (lemma_first j + b) (sidesOf ((fun a => (site (ρ a)) x) ∘ reorder o)) fun k s => (value S (ρ ∘ reorder o) (Side k s)) x).re = …
  simp only [h.slabs j hj, value_tree Slabs.eq_1, _root_.sum_apply, Complex.re_sum]
  refine sum_comm.trans (sum_below_congr rfl fun o ho => sum_below_congr rfl fun b hb => ?_)
  --> o : ℕ;  ho : o < 6;  b : ℕ;  hb : b < lemma_slabs j
  --> ⊢ ((value S ρ (row_node (row_image (slab_row (lemma_first j + b) 0) o))) x * (value S ρ (row_node (row_image (slab_row (lemma_first j + b) 1) o))) x * …).re = ((value S (ρ ∘ reorder o) (Slab (lemma_first j + b))) x).re
  have row (v hv) := image (h.views.row_lt hj hb ho v hv).1 o (by omega)
  --> row : ∀ v < 2, value S ρ (Image (row_node (slab_row (lemma_first j + b) v)) (if o < 6 then triple_move o else 1)) = value S ρ (row_node (row_image (slab_row (lemma_first j + b) v) o))
  simp only [ho, ite_true, value_reorder hρ] at row
  --> row : ∀ v < 2, value S (ρ ∘ reorder o) … = …
  rw [value_slab (labels ho), row 0 two_pos, row 1 one_lt_two]
  --> ⊢ … = ((value S ρ (row_node (row_image (slab_row (lemma_first j + b) 0) o))) x * (value S ρ (row_node (row_image (slab_row (lemma_first j + b) 1) o))) x * Triangle.slabValue (lemma_first j + b) (sidesOf fun a => (site ((ρ ∘ reorder o) a)) x) fun k s => (value S (ρ ∘ reorder o) (Side k s)) x).re
  rfl

end Jellium.Calculus

end Calculus.TripleFacts

/-! # Part 10. Pauli's principle in a trial state

The upper bound starts here. Particles that can be told apart by their positions are antisymmetrised
for free, and gentle measurements tell them apart at a small cost in kinetic energy.
-/

section Crystal.Form

/-! # Operator inequalities for labelled particles

We prove upper bounds by contradiction. A supposed lower bound for electrons is turned, step by
step, into an inequality `-Δ / 2 + V ≥ 0` for particles without any statistics, which a trial state
then violates. This module defines such inequalities, and shows that they survive translations and
the addition of particles that take no part in `V`.

The supposed bound is subtracted in `V`, so no state ever has to be normalised. The steps are:
* `FermiNonneg.formNonneg`, from fermions to labelled particles whose positions tell them apart;
* `IsMeasurement.formNonneg`, from those to any labelled particles, at the cost of a measurement;
* `FormNonneg.nonneg_mean`, from wave functions to a random configuration, our trial state. -/

open MeasureTheory Set Function

namespace Jellium.Crystal

variable {d N M : ℕ} {V W ψ : Config d N → ℝ} {S S' : Set (Config d N)}

/-- A real function with derivatives of all orders. -/
abbrev IsSmooth {E : Type*} [NormedAddCommGroup E] [NormedSpace ℝ E] (f : E → ℝ) : Prop :=
  ContDiff ℝ (⊤ : ℕ∞) f

/-- The unit displacement of particle `i` along axis `k`. -/
noncomputable def axis (i : Fin N) (k : Fin d) : Config d N :=
  Pi.single i (EuclideanSpace.single k 1)

/-- The square of the gradient. -/
noncomputable def gradSq (f : Config d N → ℝ) (x : Config d N) : ℝ :=
  ∑ i, ∑ k, fderiv ℝ f x (axis i k) ^ 2

/-- The Laplacian. -/
noncomputable def laplace (f : Config d N → ℝ) (x : Config d N) : ℝ :=
  ∑ i, ∑ k, fderiv ℝ (fderiv ℝ f · (axis i k)) x (axis i k)

/-- The integrand of the energy of `ψ` in the potential `V`. -/
noncomputable def energyDensity (V ψ : Config d N → ℝ) (x : Config d N) : ℝ :=
  gradSq ψ x / 2 + V x * ψ x ^ 2

theorem gradSq_nonneg (f : Config d N → ℝ) (x : Config d N) : 0 ≤ gradSq f x := by
  unfold gradSq
  --> ⊢ 0 ≤ ∑ i, ∑ k, (fderiv ℝ f x) (axis i k) ^ 2
  positivity

theorem contDiff_partial (h : IsSmooth ψ) (v : Config d N) : IsSmooth (fderiv ℝ ψ · v) :=
  (contDiff_infty_iff_fderiv.1 h).2.clm_apply contDiff_const

theorem hasFDerivAt_of_smooth (h : IsSmooth ψ) (x : Config d N) : HasFDerivAt ψ (fderiv ℝ ψ x) x :=
  (h.differentiable (by simp) x).hasFDerivAt

/-! ## Wave functions -/

/-- A smooth function with compact support. -/
structure IsWave (ψ : Config d N → ℝ) : Prop where
  smooth : IsSmooth ψ
  compact : HasCompactSupport ψ

namespace IsWave

theorem integrable (h : IsWave ψ) : Integrable ψ :=
  h.smooth.continuous.integrable_of_hasCompactSupport h.compact

theorem mul_left (h : IsWave ψ) (hV : IsSmooth V) : IsWave fun x => V x * ψ x :=
  ⟨hV.mul h.smooth, h.compact.mul_left⟩

theorem add (h : IsWave ψ) (hV : IsWave V) : IsWave fun x => ψ x + V x :=
  ⟨h.smooth.add hV.smooth, h.compact.add hV.compact⟩

protected theorem sq (h : IsWave ψ) : IsWave fun x => ψ x ^ 2 := by
  simpa only [sq] using h.mul_left h.smooth

theorem sum {ι : Type*} {f : ι → Config d N → ℝ} (s : Finset ι) (h : ∀ i, IsWave (f i)) :
    IsWave fun x => ∑ i ∈ s, f i x :=
  Finset.sum_fn s f ▸ Finset.sum_induction f IsWave (fun _ _ => add) ⟨contDiff_const, .zero⟩
    fun i _ => h i

theorem partialDeriv (h : IsWave ψ) (v : Config d N) : IsWave (fderiv ℝ ψ · v) :=
  ⟨contDiff_partial h.smooth v, h.compact.fderiv_apply ℝ v⟩

protected theorem gradSq (h : IsWave ψ) : IsWave (gradSq ψ) :=
  sum _ fun _ => sum _ fun _ => (h.partialDeriv _).sq

protected theorem laplace (h : IsWave ψ) : IsWave (laplace ψ) :=
  sum _ fun _ => sum _ fun _ => (h.partialDeriv _).partialDeriv _

theorem translate (h : IsWave ψ) (t : Config d N) : IsWave fun x => ψ (x + t) :=
  ⟨h.smooth.comp (by fun_prop), h.compact.comp_homeomorph (.addRight t)⟩

theorem comp_injective (h : IsWave ψ) {J : Config d M →L[ℝ] Config d N} (hJ : Injective J) :
    IsWave fun x => ψ (J x) :=
  ⟨h.smooth.comp J.contDiff, h.compact.comp_isClosedEmbedding
    (LinearMap.isClosedEmbedding_of_injective (LinearMap.ker_eq_bot.2 hJ))⟩

theorem integrable_energyDensity (h : IsWave ψ) (hV : LocallyIntegrable V) :
    Integrable (energyDensity V ψ) :=
  (h.gradSq.integrable.div_const 2).add
    (integrable_potential_mul_sq hV h.smooth.continuous h.compact)

theorem integral_energyDensity (h : IsWave ψ) (hV : LocallyIntegrable V) :
    ∫ x, energyDensity V ψ x = (∫ x, gradSq ψ x) / 2 + ∫ x, V x * ψ x ^ 2 := by
  rw [← integral_div]
  --> ⊢ … = (∫ (a : Config d N), gradSq ψ a / 2) + ∫ (x : Config d N), V x * ψ x ^ 2
  exact integral_add (h.gradSq.integrable.div_const 2)
    (integrable_potential_mul_sq hV h.smooth.continuous h.compact)

theorem integral_energyDensity_add_const (h : IsWave ψ) (hV : LocallyIntegrable V) (c : ℝ) :
    ∫ x, energyDensity (V · + c) ψ x = (∫ x, energyDensity V ψ x) + c * ∫ x, ψ x ^ 2 := by
  rw [← integral_const_mul, ← integral_add (h.integrable_energyDensity hV)
    (h.sq.integrable.const_mul c)]
  --> ⊢ … = ∫ (a : Config d N), energyDensity V ψ a + c * ψ a ^ 2
  simp only [energyDensity, add_mul, add_assoc]

end IsWave

theorem gradSq_translate (f : Config d N → ℝ) (t x : Config d N) :
    gradSq (fun x => f (x + t)) x = gradSq f (x + t) := by
  simp only [gradSq, fderiv_comp_add_right]

theorem laplace_translate (f : Config d N → ℝ) (t x : Config d N) :
    laplace (fun x => f (x + t)) x = laplace f (x + t) := by
  simp only [laplace, fderiv_comp_add_right (f := f)]
  --> ⊢ ∑ x_1, ∑ x_2, (fderiv ℝ (fun x => (fderiv ℝ f (x + t)) (axis x_1 x_2)) x) (axis x_1 x_2) = ∑ i, ∑ k, (fderiv ℝ (fun x => (fderiv ℝ f x) (axis i k)) (x + t)) (axis i k)
  simp only [← fderiv_comp_add_right (x := x)]

/-! ## Subsets of the particles -/

/-- The positions of the particles `g 0, g 1, …`. -/
noncomputable def select (g : Fin N → Fin M) : Config d M →L[ℝ] Config d N :=
  .pi fun i => .proj (g i)

@[simp] theorem select_apply (g : Fin N → Fin M) (x : Config d M) : select g x = x ∘ g := rfl

/-- A function of some of the particles has the same gradient as a function of them all. -/
theorem gradSq_comp_select (hψ : IsSmooth ψ) {g : Fin N → Fin M} (hg : Injective g)
    (x : Config d M) : gradSq (fun x => ψ (x ∘ g)) x = gradSq ψ (x ∘ g) := by
  have chain : fderiv ℝ (fun x => ψ (x ∘ g)) x = fderiv ℝ ψ (x ∘ g) ∘L select g :=
    ((hasFDerivAt_of_smooth hψ _).comp x (select g).hasFDerivAt).fderiv
  refine (Fintype.sum_of_injective g hg _ _ (fun j hj => ?_) fun i => ?_).symm
  --> j : Fin M;  hj : j ∉ range g  ⊢ ∑ k, (fderiv ℝ (fun x => ψ (x ∘ g)) x) (axis j k) ^ 2 = 0
  · have (k : Fin d) : axis j k ∘ g = 0 := funext fun i => Pi.single_eq_of_ne (hj ⟨i, ·⟩) _
    simp [chain, this]
  --> i : Fin N
  --> ⊢ ∑ k, (fderiv ℝ ψ (x ∘ g)) (axis i k) ^ 2 = ∑ k, (fderiv ℝ (fun x => ψ (x ∘ g)) x) (axis (g i) k) ^ 2
  · have (k : Fin d) : axis (g i) k ∘ g = axis i k := update_comp_eq_of_injective _ hg ..
    simp [chain, this]

/-- Moves the particles `g 0, g 1, …`, and no others. -/
noncomputable def spread (g : Fin N → Fin M) : Config d N →L[ℝ] Config d M :=
  ∑ i, .single ℝ (fun _ => Point d) (g i) ∘L .proj i

theorem spread_apply_image {g : Fin N → Fin M} (hg : Injective g) (x : Config d N) (i : Fin N) :
    spread g x (g i) = x i := by
  simp [spread, Pi.single_apply, hg.eq_iff]

theorem spread_apply_of_notMem {g : Fin N → Fin M} {j : Fin M} (hj : j ∉ range g) (x : Config d N) :
    spread g x j = 0 := by
  simp [spread, show ∀ i, j ≠ g i from fun i h => hj ⟨i, h.symm⟩]

/-- The positions in `S` of the particles `g 0, g 1, …`, if the others are at `y`. -/
def slice (g : Fin N → Fin M) (S : Set (Config d M)) (y : Config d M) : Set (Config d N) :=
  (· ∘ g) '' {x ∈ S | EqOn x y (range g)ᶜ}

theorem spread_axis (g : Fin N → Fin M) (i : Fin N) (k : Fin d) :
    spread g (axis i k) = axis (g i) k := by
  rw [spread, sum_apply, Fintype.sum_eq_single i] <;> simp +contextual [axis]

/-- Fubini's theorem: integrate first over the particles `g 0, g 1, …`. -/
theorem integral_nonneg_of_slices {g : Fin N → Fin M} (hg : Injective g) {f : Config d M → ℝ}
    (hf : Integrable f) (h : ∀ y : Config d M,
      y ∘ g = 0 → Integrable (fun x => f (spread g x + y)) → 0 ≤ ∫ x, f (spread g x + y)) :
    0 ≤ ∫ x, f x := by
  -- `Φ` puts a configuration together from those particles and the others.
  let σ : Fin N ⊕ ↥(range g)ᶜ ≃ Fin M :=
    ((Equiv.ofInjective g hg).sumCongr (.refl _)).trans (Equiv.Set.sumCompl _)
  let Φ := (MeasurableEquiv.sumPiEquivProdPi _).symm.trans (.piCongrLeft (fun _ => Point d) σ)
  have hΦ : MeasurePreserving Φ (volume.prod volume) :=
    (volume_measurePreserving_piCongrLeft (fun _ => Point d) σ).comp
      (volume_measurePreserving_sumPiEquivProdPi_symm _)
  have left (p i) : Φ p (g i) = p.1 i :=
    MeasurableEquiv.piCongrLeft_apply_apply (β := fun _ => Point d) σ _ (.inl i)
  have right (p) (j : ↥(range g)ᶜ) : Φ p j = p.2 j :=
    MeasurableEquiv.piCongrLeft_apply_apply (β := fun _ => Point d) σ _ (.inr j)
  have split (x z) : spread g x + Φ (0, z) = Φ (x, z) := funext fun j => by
    --> x : Config d N;  z : ↑(range g)ᶜ → Point d;  j : Fin M  ⊢ ((spread g) x + Φ (0, z)) j = Φ (x, z) j
    by_cases hj : j ∈ range g
    --> hj : j ∈ range g
    · obtain ⟨i, rfl⟩ := hj
      --> i : Fin N  ⊢ ((spread g) x + Φ (0, z)) (g i) = Φ (x, z) (g i)
      simp [left, spread_apply_image hg]
    --> hj : j ∉ range g
    · simp [right _ ⟨j, hj⟩, spread_apply_of_notMem hj]
  have joint := hΦ.integrable_comp_of_integrable hf
  --> joint : Integrable (f ∘ ⇑Φ) (volume.prod volume)
  rw [← hΦ.integral_comp', integral_prod_symm (fun p => f (Φ p)) joint]
  --> ⊢ 0 ≤ ∫ (y : ↑(range g)ᶜ → Point d) (x : Fin N → Point d), f (Φ (x, y))
  refine integral_nonneg_of_ae (joint.prod_left_ae.mono fun z => ?_)
  --> z : ↑(range g)ᶜ → Point d
  --> ⊢ Integrable (fun x => (f ∘ ⇑Φ) (x, z)) volume → 0 z ≤ (fun y => ∫ (x : Fin N → Point d), f (Φ (x, y))) z
  simpa [split] using h (Φ (0, z)) (funext (left _))

/-! ## Inequalities -/

/-- `-Δ / 2 + V ≥ 0`, as a quadratic form on the wave functions that vanish outside `S`. They need
have no symmetry. -/
structure FormNonneg (S : Set (Config d N)) (V : Config d N → ℝ) : Prop where
  locallyIntegrable : LocallyIntegrable V
  nonneg ⦃ψ : Config d N → ℝ⦄ : IsWave ψ → support ψ ⊆ S → 0 ≤ ∫ x, energyDensity V ψ x

theorem formNonneg_of_nonneg (hV : LocallyIntegrable V) (h : ∀ᵐ x, 0 ≤ V x) : FormNonneg S V :=
  ⟨hV, fun ψ _ _ => integral_nonneg_of_ae <| h.mono fun x hx =>
    add_nonneg (div_nonneg (gradSq_nonneg ψ x) zero_le_two) (by positivity)⟩

namespace FormNonneg

theorem mono_ae (h : FormNonneg S V) (hW : LocallyIntegrable W) (sub : S' ⊆ S)
    (le : ∀ᵐ x, x ∈ S' → V x ≤ W x) : FormNonneg S' W := by
  refine ⟨hW, fun ψ hψ hS => (h.nonneg hψ (hS.trans sub)).trans <| integral_mono_ae
    (hψ.integrable_energyDensity h.locallyIntegrable) (hψ.integrable_energyDensity hW) <|
    le.mono fun x le => ?_⟩
  --> ψ : Config d N → ℝ;  hψ : IsWave ψ;  hS : support ψ ⊆ S';  x : Config d N;  le : x ∈ S' → V x ≤ W x
  --> ⊢ energyDensity V ψ x ≤ energyDensity W ψ x
  by_cases hx : ψ x = 0
  --> hx : ψ x = 0
  · simp [energyDensity, hx]
  --> hx : ¬ψ x = 0
  · grw [energyDensity, energyDensity, le (hS hx)]

theorem mono (h : FormNonneg S V) (hW : LocallyIntegrable W) (sub : S' ⊆ S)
    (le : ∀ x ∈ S', V x ≤ W x) : FormNonneg S' W :=
  h.mono_ae hW sub (.of_forall le)

theorem subset (h : FormNonneg S V) (sub : S' ⊆ S) : FormNonneg S' V :=
  h.mono h.locallyIntegrable sub fun _ _ => le_rfl

theorem translate (h : FormNonneg S V) (t : Config d N) :
    FormNonneg ((· + t) ⁻¹' S) fun x => V (x + t) := by
  refine ⟨(locallyIntegrable_map_homeomorph (Homeomorph.addRight t)).1
    ((map_add_right_eq_self volume t).symm ▸ h.locallyIntegrable), fun ψ hψ hS => ?_⟩
  --> ψ : Config d N → ℝ;  hψ : IsWave ψ;  hS : support ψ ⊆ (fun x => x + t) ⁻¹' S
  --> ⊢ 0 ≤ ∫ (x : Config d N), energyDensity (fun x => V (x + t)) ψ x
  have := h.nonneg (hψ.translate (-t)) fun x hx => by simpa using hS hx
  --> this : 0 ≤ ∫ (x : Config d N), energyDensity V (fun x => ψ (x + -t)) x
  rw [← integral_add_right_eq_self _ t] at this
  --> this : 0 ≤ ∫ (x : Config d N), energyDensity V (fun x => ψ (x + -t)) (x + t) ∂volume
  simpa [energyDensity, gradSq_translate] using this

/-- It is enough to prove an inequality on bounded sets, with an arbitrarily small error. -/
theorem of_approx (hV : LocallyIntegrable V)
    (h : ∀ R : ℝ, ∀ ε > 0, FormNonneg {x ∈ S | ‖x‖ ≤ R} (V · + ε)) : FormNonneg S V := by
  refine ⟨hV, fun ψ hψ hS => le_of_forall_pos_le_add fun δ hδ => ?_⟩
  --> ψ : Config d N → ℝ;  hψ : IsWave ψ;  hS : support ψ ⊆ S;  δ : ℝ;  hδ : 0 < δ
  --> ⊢ 0 ≤ (∫ (x : Config d N), energyDensity V ψ x) + δ
  obtain ⟨R, hR⟩ := hψ.compact.isBounded.exists_norm_le
  --> R : ℝ;  hR : ∀ x ∈ tsupport ψ, ‖x‖ ≤ R
  obtain ⟨ε, hε, small⟩ := exists_pos_mul_lt hδ (∫ x, ψ x ^ 2)
  --> ε : ℝ;  hε : 0 < ε;  small : (∫ (x : Config d N), ψ x ^ 2) * ε < δ
  linarith [hψ.integral_energyDensity_add_const hV ε,
    (h R ε hε).nonneg hψ fun x hx => ⟨hS hx, hR x (subset_tsupport ψ hx)⟩]

/-- Particles that take no part in the potential can only add kinetic energy. -/
theorem add_spectators {g : Fin N → Fin M} {S : Set (Config d M)}
    (h : ∀ y, FormNonneg (slice g S y) V) (hg : Injective g)
    (hV : LocallyIntegrable fun x : Config d M => V (x ∘ g)) :
    FormNonneg S fun x => V (x ∘ g) := by
  refine ⟨hV, fun ψ hψ hS => integral_nonneg_of_slices hg (hψ.integrable_energyDensity hV)
    fun y hy int => ?_⟩
  --> ψ : Config d M → ℝ;  hψ : IsWave ψ;  hS : support ψ ⊆ S;  y : Config d M;  hy : y ∘ g = 0
  --> int : Integrable (fun x => energyDensity (fun x => V (x ∘ g)) ψ ((spread g) x + y)) volume
  --> ⊢ 0 ≤ ∫ (x : Config d N), energyDensity (fun x => V (x ∘ g)) ψ ((spread g) x + y)
  have inv (x) : (spread g x + y) ∘ g = x := funext fun i => by
    --> x : Config d N;  i : Fin N  ⊢ (((spread g) x + y) ∘ g) i = x i
    simpa [spread_apply_image hg] using congrFun hy i
  -- Freeze the others at `y`, and drop their part of the gradient.
  have part :=
    (hψ.translate y).comp_injective (LeftInverse.injective (g := fun z => (z + y) ∘ g) inv)
  --> part : IsWave fun x => ψ ((spread g) x + y)
  refine ((h y).nonneg part fun x hx =>
    ⟨_, ⟨hS hx, fun j hj => by simp [spread_apply_of_notMem hj]⟩, inv x⟩).trans
    (integral_mono (part.integrable_energyDensity (h y).locallyIntegrable) int fun x => ?_)
  --> x : Config d N
  --> ⊢ energyDensity V (fun x => ψ ((spread g) x + y)) x ≤ energyDensity (fun x => V (x ∘ g)) ψ ((spread g) x + y)
  have chain : fderiv ℝ (fun x => ψ (spread g x + y)) x = _ :=
    ((hasFDerivAt_of_smooth hψ.smooth _).comp x ((spread g).hasFDerivAt.add_const y)).fderiv
  --> chain : fderiv ℝ (fun x => ψ ((spread g) x + y)) x = fderiv ℝ ψ ((spread g) x + y) ∘SL spread g
  simp only [energyDensity, inv, gradSq, chain, ContinuousLinearMap.comp_apply, spread_axis]
  --> ⊢ (∑ x_1, ∑ x_2, (fderiv ℝ ψ ((spread g) x + y)) (axis (g x_1) x_2) ^ 2) / 2 + V x * ψ ((spread g) x + y) ^ 2 ≤ (∑ i, ∑ k, (fderiv ℝ ψ ((spread g) x + y)) (axis i k) ^ 2) / 2 + V x * ψ ((spread g) x + y) ^ 2
  gcongr ?_ / 2 + _
  --> ⊢ ∑ x_1, … ≤ ∑ i, …
  refine le_trans ?_ (Finset.sum_le_univ_sum_of_nonneg (s := .image g .univ) fun _ => by positivity)
  --> ⊢ … ≤ ∑ x_1 ∈ Finset.image g Finset.univ, ∑ k, (fderiv ℝ ψ ((spread g) x + y)) (axis x_1 k) ^ 2
  rw [Finset.sum_image hg.injOn]

end FormNonneg

end Jellium.Crystal

end Crystal.Form

section Crystal.Spin

/-! # Every multiplet has a member without magnetisation

The permutations of `N` spins act on the states that have `k` spins up. If `k ≤ n ≤ N - k`, this
representation lies inside the one with `n` spins up: raising `n - k` spins is injective, and its
polar decomposition gives an isometry. -/

open Finset Matrix Equiv
open scoped MatrixOrder

namespace Jellium.Crystal

variable {α : Type*} [Fintype α] [DecidableEq α] {k n : ℕ}

/-- Gottlieb's theorem: a function of `k`-sets is determined by its sums over the `n`-sets. -/
theorem eq_zero_of_sum_subsets {v : Set.powersetCard α k → ℝ} (le : k ≤ n)
    (room : n + k ≤ Fintype.card α) (h : ∀ T, #T = n → ∑ S, (if S.1 ⊆ T then v S else 0) = 0) :
    v = 0 := by
  -- The sum also vanishes over each larger set, as we see by removing each element in turn.
  have large (m) (hm : n ≤ m) : ∀ T, #T = m → ∑ S, (if S.1 ⊆ T then v S else 0) = 0 := by
    induction m, hm using Nat.le_induction with
    --> ⊢ ∀ (T : Finset α), #T = n → (∑ S, if ↑S ⊆ T then v S else 0) = 0
    | base => exact h
    | succ m hm ih =>
      --> ih : ∀ (T : Finset α), #T = m → (∑ S, if ↑S ⊆ T then v S else 0) = 0
      --> ⊢ ∀ (T : Finset α), #T = m + 1 → (∑ S, if ↑S ⊆ T then v S else 0) = 0
      refine fun T hT => (smul_eq_zero_iff_right (by omega : #T - k ≠ 0)).1 <|
        .trans ?_ (sum_eq_zero (s := T) fun a ha => ih (T.erase a) (by simp [ha, hT]))
      --> T : Finset α;  hT : #T = m + 1
      --> ⊢ ((#T - k) • ∑ S, if ↑S ⊆ T then v S else 0) = ∑ x ∈ T, ∑ S, if ↑S ⊆ T.erase x then v S else 0
      rw [sum_comm, smul_sum]
      --> ⊢ (∑ x, (#T - k) • if ↑x ⊆ T then v x else 0) = ∑ y, ∑ x ∈ T, if ↑y ⊆ T.erase x then v y else 0
      refine sum_congr rfl fun S _ => ?_
      --> S : ↑(Set.powersetCard α k);  x✝ : S ∈ univ
      --> ⊢ ((#T - k) • if ↑S ⊆ T then v S else 0) = ∑ x ∈ T, if ↑S ⊆ T.erase x then v S else 0
      by_cases sub : S.1 ⊆ T
      --> sub : ↑S ⊆ T
      · simp only [subset_erase, sub, true_and, ite_true, ← sum_filter, ← sdiff_eq_filter,
          sum_const, card_sdiff_of_subset sub, Set.powersetCard.card_eq]
      --> sub : ¬↑S ⊆ T
      · simp [subset_erase, sub]
  -- By inclusion and exclusion, we may also demand that the sets contain `I`.
  have between (I T : Finset α) (hT : n + #I ≤ #T) :
      ∑ S, (if I ⊆ S.1 ∧ S.1 ⊆ T then v S else 0) = 0 := by
    induction I using Finset.induction generalizing T with
    --> hT : n + #∅ ≤ #T  ⊢ (∑ S, if ∅ ⊆ ↑S ∧ ↑S ⊆ T then v S else 0) = 0
    | empty => simpa using large _ hT T rfl
    | insert a I new ih =>
      --> a : α;  new : a ∉ I
      --> ih : ∀ (T : Finset α), n + #I ≤ #T → (∑ S, if I ⊆ ↑S ∧ ↑S ⊆ T then v S else 0) = 0
      --> hT : n + #(insert a I) ≤ #T  ⊢ (∑ S, if insert a I ⊆ ↑S ∧ ↑S ⊆ T then v S else 0) = 0
      rw [card_insert_of_notMem new] at hT
      --> hT : n + (#I + 1) ≤ #T
      have := T.pred_card_le_card_erase (a := a)
      --> this : #T - 1 ≤ #(T.erase a)
      refine .trans ?_ (congr($(ih T (by omega)) - $(ih (T.erase a) (by omega))).trans (sub_self 0))
      --> ⊢ … = (∑ S, if I ⊆ ↑S ∧ ↑S ⊆ T then v S else 0) - ∑ S, if I ⊆ ↑S ∧ ↑S ⊆ T.erase a then v S else 0
      rw [← sum_sub_distrib]
      --> ⊢ … = ∑ x, ((if I ⊆ ↑x ∧ ↑x ⊆ T then v x else 0) - if I ⊆ ↑x ∧ ↑x ⊆ T.erase a then v x else 0)
      exact sum_congr rfl fun S _ => by simp only [insert_subset_iff, subset_erase]; /-> S : ↑(Set.powersetCard α k);  x✝ : S ∈ univ  ⊢ (if (a ∈ ↑S ∧ I ⊆ ↑S) ∧ ↑S ⊆ T then v S else 0) = (if I ⊆ ↑S ∧ ↑S ⊆ T then v S else 0) - if I ⊆ ↑S ∧ ↑S ⊆ T ∧ a ∉ ↑S then v S else 0 -/ grind only
  ext S
  --> S : ↑(Set.powersetCard α k)  ⊢ v S = 0 S
  simpa [← Set.powersetCard.eq_iff_subset, -Subtype.coe_le_coe] using between S univ (by simpa)

/-- Independent functions that a group permutes can be made orthonormal, and still be permuted. -/
theorem exists_orthonormal_translates {G : Type*} [Group G] [Fintype G] [MulAction G α] (f : α → ℝ)
    (inj : (of fun (g : G) a => f (g • a)).mulVec.Injective) (b : α) :
    ∃ y : α → ℝ, ∀ σ τ : G, ∑ g, (∑ a, f ((g * σ) • a) * y a) * ∑ a, f ((g * τ) • a) * y a =
      if σ • b = τ • b then 1 else 0 := by
  -- This is Löwdin's orthogonalisation. The square root is unique, so the group preserves it.
  set D := of fun (g : G) a => f (g • a)
  have pos := PosDef.conjTranspose_mul_self D inj
  --> pos : (Dᴴ * D).PosDef
  have square := CFC.sqrt_mul_sqrt_self _ pos.inv.posSemidef.nonneg
  --> square : CFC.sqrt (Dᴴ * D)⁻¹ * CFC.sqrt (Dᴴ * D)⁻¹ = (Dᴴ * D)⁻¹
  have root := (CFC.sqrt_nonneg (Dᴴ * D)⁻¹).posSemidef
  --> root : (CFC.sqrt (Dᴴ * D)⁻¹).PosSemidef
  set Y := CFC.sqrt (Dᴴ * D)⁻¹
  have fixed (σ : G) : Y = Y.submatrix (MulAction.toPerm σ) (MulAction.toPerm σ) := by
    refine CFC.sqrt_unique ?_ (root.submatrix _).nonneg
    --> ⊢ … * Y.submatrix ⇑(MulAction.toPerm σ) ⇑(MulAction.toPerm σ) = (Dᴴ * D)⁻¹
    rw [submatrix_mul_equiv, square, ← inv_submatrix_equiv]
    --> ⊢ ((Dᴴ * D).submatrix ⇑(MulAction.toPerm σ) ⇑(MulAction.toPerm σ))⁻¹ = (Dᴴ * D)⁻¹
    congr 1
    --> ⊢ (Dᴴ * D).submatrix ⇑(MulAction.toPerm σ) ⇑(MulAction.toPerm σ) = Dᴴ * D
    ext a b
    --> a : α  ⊢ (Dᴴ * D).submatrix (⇑(MulAction.toPerm σ)) (⇑(MulAction.toPerm σ)) a b = (Dᴴ * D) a b
    exact Fintype.sum_equiv (.mulRight σ) _ _ (by simp [D, mul_smul])
  have isometry : (D * Y)ᴴ * (D * Y) = 1 := by
    rw [conjTranspose_mul, root.1, Matrix.mul_assoc, mul_eq_one_comm, ← Matrix.mul_assoc,
      mul_assoc, square, mul_nonsing_inv _ pos.det_pos.ne'.isUnit]
  have entry (g σ : G) : ∑ a, f ((g * σ) • a) * Y a b = (D * Y) g (σ • b) :=
    Fintype.sum_equiv (MulAction.toPerm σ) _ _ fun a =>
      congrArg₂ (f · * ·) (mul_smul ..) congr($(fixed σ) a b)
  exact ⟨(Y · b), fun σ τ => by simp only [entry]; /-> σ τ : G  ⊢ ∑ x, (D * Y) x (σ • b) * (D * Y) x (τ • b) = if σ • b = τ • b then 1 else 0 -/ exact congr($isometry (σ • b) (τ • b))⟩

/-- A state with the spins of `T` up, whose permutations overlap just as those of `S` do. -/
theorem exists_spinState {S T : Finset α} (le : #S ≤ #T) (room : #T + #S ≤ Fintype.card α) :
    ∃ c : Perm α → ℝ, (∀ g σ : Perm α, (∀ i, g i ∈ T ↔ i ∈ T) → c (g * σ) = c σ) ∧
      ∀ σ τ, ∑ g, c (g * σ) * c (g * τ) = if S.image σ = S.image τ then 1 else 0 := by
  have moved (g : Perm α) (A : Set.powersetCard α #S) : (g • A).1 = A.1.image g := rfl
  obtain ⟨y, hy⟩ := exists_orthonormal_translates (G := Perm α)
    (fun A : Set.powersetCard α #S => if A.1 ⊆ T then 1 else 0)
    ((injective_iff_map_eq_zero (mulVecLin _)).2 fun v zero =>
      eq_zero_of_sum_subsets le room fun U card => by
        --> v : ↑(Set.powersetCard α #S) → ℝ
        --> zero : (of fun g a => if ↑(g • a) ⊆ T then 1 else 0).mulVecLin v = 0;  U : Finset α;  card : #U = #T
        --> ⊢ (∑ S_1, if ↑S_1 ⊆ U then v S_1 else 0) = 0
        obtain ⟨g, rfl⟩ := Perm.exists_map_finset_eq U T card
        --> g : Perm α;  le : #S ≤ #(Finset.map (Equiv.toEmbedding g) U)
        --> room : #(Finset.map (Equiv.toEmbedding g) U) + #S ≤ Fintype.card α
        --> zero : (of fun g_1 a => if ↑(g_1 • a) ⊆ Finset.map (Equiv.toEmbedding g) U then 1 else 0).mulVecLin v = 0
        --> card : #U = #(Finset.map (Equiv.toEmbedding g) U)
        simpa [mulVec, dotProduct, moved, map_eq_image, image_subset_image_iff g.injective,
          -Set.powersetCard.coe_smul] using congrFun zero g) ⟨S, rfl⟩
  --> y : ↑(Set.powersetCard α #S) → ℝ
  --> hy : ∀ (σ τ : Perm α), ∑ g, (∑ a, (if ↑((g * σ) • a) ⊆ T then 1 else 0) * y a) * ∑ a, (if ↑((g * τ) • a) ⊆ T then 1 else 0) * y a = if σ • ⟨S, ⋯⟩ = τ • ⟨S, ⋯⟩ then 1 else 0
  simp only [Subtype.ext_iff, moved] at hy
  --> hy : ∀ (σ τ : Perm α), ∑ x, (∑ x_1, (if Finset.image ⇑(x * σ) ↑x_1 ⊆ T then 1 else 0) * y x_1) * ∑ x_1, (if Finset.image ⇑(x * τ) ↑x_1 ⊆ T then 1 else 0) * y x_1 = if Finset.image (⇑σ) S = Finset.image (⇑τ) S then 1 else 0
  exact ⟨fun g => ∑ A, (if A.1.image g ⊆ T then 1 else 0) * y A,
    fun g σ same => by simp [image_subset_iff, same], hy⟩

end Jellium.Crystal

end Crystal.Spin

section Crystal.Antisymmetry

/-! # Particles that can be told apart need no statistics

Suppose that no two configurations in the support of a wave function differ by an exchange of
particles of equal spin. Then the terms of its antisymmetrisation have disjoint supports, so they
don't interfere, and the antisymmetric state has exactly the same energy. The energy doesn't involve
the spins, so we can also trade that state for one in which half of them are up. -/

open MeasureTheory Set Function Equiv
open scoped Finset

namespace Jellium.Crystal

variable {d N : ℕ} {ι Spin : Type*} {V ψ f g : Config d N → ℝ} {S : Set (Config d N)}

/-- In going from `x` to `y`, each particle `i` takes the place of `σ i`, which has the same spin.
Only finitely many move. -/
structure IsExchange (spin : ι → Spin) (x y : ι → Point d) (σ : Perm ι) : Prop where
  finite : {i | σ i ≠ i}.Finite
  spin_eq (i : ι) : spin (σ i) = spin i
  place_eq (i : ι) : y i = x (σ i)

/-- An exchange among some of the particles is one among them all, if the others stay in place. -/
theorem IsExchange.extend {g : Fin N → ι} {spin : ι → Spin} {x y : ι → Point d} {σ : Perm (Fin N)}
    (h : IsExchange (spin ∘ g) (x ∘ g) (y ∘ g) σ) (hg : Injective g) (rest : EqOn y x (range g)ᶜ) :
    ∃ τ, IsExchange spin x y τ ∧ {i | τ i ≠ i} ⊆ g '' {i | σ i ≠ i} ∧ (τ = 1 → σ = 1) := by
  obtain ⟨τ, inside, outside⟩ : ∃ τ : Perm ι, (∀ i, τ (g i) = g (σ i)) ∧ ∀ i ∉ range g, τ i = i :=
    ⟨_, σ.viaEmbedding_apply ⟨g, hg⟩, σ.viaEmbedding_apply_of_notMem ⟨g, hg⟩⟩
  have moved : {i | τ i ≠ i} ⊆ g '' {i | σ i ≠ i} := fun i hi => by
    --> i : ι;  hi : i ∈ {i | τ i ≠ i}  ⊢ i ∈ g '' {i | σ i ≠ i}
    obtain ⟨i, rfl⟩ := not_imp_comm.1 (outside i) hi
    --> i : Fin N;  hi : g i ∈ {i | τ i ≠ i}  ⊢ g i ∈ g '' {i | σ i ≠ i}
    exact ⟨i, fun eq => hi (by rw [inside, eq]), rfl⟩
  have each (i) : spin (τ i) = spin i ∧ y i = x (τ i) := by
    rcases em (i ∈ range g) with ⟨i, rfl⟩ | out
    --> i : Fin N  ⊢ spin (τ (g i)) = spin (g i) ∧ y (g i) = x (τ (g i))
    · exact inside i ▸ ⟨h.spin_eq i, h.place_eq i⟩
    --> out : i ∉ range g
    · simp [outside i out, rest out]
  exact ⟨τ, ⟨(h.finite.image g).subset moved, (each · |>.1), (each · |>.2)⟩, moved,
    fun one => Equiv.ext fun i => hg (by simp [← inside, one])⟩

/-- No exchange among the particles in `K` connects two configurations of `S`. -/
def NoExchange (spin : Fin N → Spin) (K : Set (Fin N)) (S : Set (Config d N)) : Prop :=
  ∀ x ∈ S, ∀ y ∈ S, ∀ σ : Perm (Fin N), {i | σ i ≠ i} ⊆ K → IsExchange spin x y σ → σ = 1

theorem NoExchange.slice {M : ℕ} {spin : Fin N → Spin} {K : Set (Fin N)} (h : NoExchange spin K S)
    {g : Fin M → Fin N} (hg : Injective g) (z : Config d N) :
    NoExchange (spin ∘ g) (g ⁻¹' K) (slice g S z) := by
  rintro _ ⟨x, hx, rfl⟩ _ ⟨y, hy, rfl⟩ σ hK hσ
  --> x : Fin N → Point d;  hx : x ∈ {x | x ∈ S ∧ EqOn x z (range g)ᶜ};  y : Fin N → Point d
  --> hy : y ∈ {x | x ∈ S ∧ EqOn x z (range g)ᶜ};  σ : Perm (Fin M);  hK : {i | σ i ≠ i} ⊆ g ⁻¹' K
  --> hσ : IsExchange (spin ∘ g) ((fun x => x ∘ g) x) ((fun x => x ∘ g) y) σ  ⊢ σ = 1
  obtain ⟨τ, hτ, moved, one⟩ := hσ.extend hg (hy.2.trans hx.2.symm)
  --> τ : Perm (Fin N);  hτ : IsExchange spin x y τ;  moved : {i | τ i ≠ i} ⊆ g '' {i | σ i ≠ i}
  --> one : τ = 1 → σ = 1
  exact one (h x hx.1 y hy.1 τ (moved.trans (image_subset_iff.2 hK)) hτ)

/-- The particles outside `K` may be translated. -/
theorem NoExchange.translate {spin : Fin N → Spin} {K : Set (Fin N)} (h : NoExchange spin K S)
    {t : Config d N} (stay : ∀ i ∈ K, t i = 0) : NoExchange spin K ((· + t) '' S) := by
  rintro _ ⟨x, hx, rfl⟩ _ ⟨y, hy, rfl⟩ σ hK ⟨finite, same, place⟩
  --> x : Config d N;  hx : x ∈ S;  y : Config d N;  hy : y ∈ S;  σ : Perm (Fin N);  hK : {i | σ i ≠ i} ⊆ K
  --> finite : {i | σ i ≠ i}.Finite;  same : ∀ (i : Fin N), spin (σ i) = spin i
  --> place : ∀ (i : Fin N), (fun x => x + t) y i = (fun x => x + t) x (σ i)  ⊢ σ = 1
  refine h x hx y hy σ hK ⟨finite, same, fun i => ?_⟩
  --> i : Fin N  ⊢ y i = x (σ i)
  by_cases fixed : σ i = i
  --> fixed : σ i = i
  · simpa [fixed] using place i
  --> fixed : ¬σ i = i
  · simpa [stay i (hK fixed), stay (σ i) (hK (σ.injective.ne fixed))] using place i

/-- `-Δ / 2 + V ≥ 0` for fermions, of which the first half have spin up. -/
def FermiNonneg (V : Config d N → ℝ) : Prop :=
  ∀ ψ, IsWave ψ →
    (∀ i j : Fin N, i ≠ j → (i.val < N / 2 ↔ j.val < N / 2) → ∀ x, ψ (x ∘ Equiv.swap i j) = -ψ x) →
    0 ≤ ∫ x, energyDensity V ψ x

theorem energyDensity_const_mul (hψ : IsSmooth ψ) (c : ℝ) (x : Config d N) :
    energyDensity V (c * ψ ·) x = c ^ 2 * energyDensity V ψ x := by
  simp only [energyDensity, gradSq, ((hasFDerivAt_of_smooth hψ x).const_mul c).fderiv, smul_apply,
    smul_eq_mul, mul_pow, ← Finset.mul_sum]
  --> ⊢ (c ^ 2 * ∑ i, ∑ i_1, (fderiv ℝ ψ x) (axis i i_1) ^ 2) / 2 + V x * (c ^ 2 * ψ x ^ 2) = c ^ 2 * ((∑ i, ∑ k, (fderiv ℝ ψ x) (axis i k) ^ 2) / 2 + V x * ψ x ^ 2)
  ring

/-- A lower bound for normalised states is an operator inequality. -/
theorem fermiNonneg_of_le_meanEnergy {E : ℝ} (hV : LocallyIntegrable V)
    (h : ∀ ψ, IsFermiState (N / 2) ψ → E ≤ meanEnergy V ψ) : FermiNonneg (V · - E) := by
  intro ψ hψ anti
  --> ψ : Config d N → ℝ;  hψ : IsWave ψ
  --> anti : ∀ (i j : Fin N), i ≠ j → (↑i < N / 2 ↔ ↑j < N / 2) → ∀ (x : Fin N → Point d), ψ (x ∘ ⇑(Equiv.swap i j)) = -ψ x
  --> ⊢ 0 ≤ ∫ (x : Config d N), energyDensity (fun x => V x - E) ψ x
  by_cases! zero : ∀ x, ψ x = 0
  --> zero : ∀ (x : Config d N), ψ x = 0
  · simp [funext zero, energyDensity, gradSq]
  --> zero : ∃ x, ψ x ≠ 0
  have pos := hψ.sq.smooth.continuous.integral_pos_of_hasCompactSupport_nonneg_nonzero (μ := volume)
    hψ.sq.compact (fun _ => sq_nonneg _) (pow_ne_zero 2 zero.choose_spec)
  --> pos : 0 < ∫ (x : Config d N), ψ x ^ 2
  set c := (√(∫ x, ψ x ^ 2))⁻¹
  have hφ := hψ.mul_left (contDiff_const (c := c))
  --> hφ : IsWave fun x => c * ψ x
  have norm : ∫ x, (c * ψ x) ^ 2 = 1 := by simp [mul_pow, integral_const_mul, c, pos.le, pos.ne']
  have bound : E ≤ 1 / 2 * (∫ x, gradSq (c * ψ ·) x) + _ := h _ ⟨hφ.smooth, hφ.compact,
    fun i j ne same x => by simp [anti i j ne same], norm⟩
  --> bound : E ≤ (1 / 2 * ∫ (x : Config d N), gradSq (fun x => c * ψ x) x) + ∫ (x : Config d N), V x * (c * ψ x) ^ 2
  have := hφ.integral_energyDensity_add_const hV (-E)
  --> this : ∫ (x : Config d N), energyDensity (fun x => V x + -E) (fun x => c * ψ x) x = (∫ (x : Config d N), energyDensity V (fun x => c * ψ x) x) + -E * ∫ (x : Config d N), (c * ψ x) ^ 2
  rw [hφ.integral_energyDensity hV, norm] at this
  --> this : … = ((∫ (x : Config d N), gradSq (fun x => c * ψ x) x) / 2 + ∫ (x : Config d N), V x * (c * ψ x) ^ 2) + -E * 1
  simp only [energyDensity_const_mul hψ.smooth, integral_const_mul, ← sub_eq_add_neg] at this
  --> this : c ^ 2 * ∫ (a : Config d N), energyDensity (fun x => V x - E) ψ a = …
  exact nonneg_of_mul_nonneg_right (a := c ^ 2) (by linarith) (by positivity)

/-- If two functions have disjoint supports, then so have one and the derivative of the other. -/
theorem mul_fderiv_eq_zero (hg : Continuous g) (h : ∀ x, f x * g x = 0) (v x : Config d N) :
    g x * fderiv ℝ f x v = 0 := by
  refine mul_eq_zero.2 (or_iff_not_imp_left.2 fun hx => ?_)
  --> hx : ¬g x = 0  ⊢ (fderiv ℝ f x) v = 0
  have : f =ᶠ[nhds x] 0 :=
    (hg.continuousAt.eventually_ne hx).mono fun y hy => (mul_eq_zero.1 (h y)).resolve_right hy
  simp [this.fderiv_eq]

/-- Waves don't interfere, if they have disjoint supports or orthogonal spin states `c`. -/
theorem energyDensity_sum [Fintype ι] {f : ι → Config d N → ℝ} (hf : ∀ i, IsSmooth (f i))
    (c : ι → ι → ℝ) (unit : ∀ i, ∑ s, c s i * c s i = 1)
    (disjoint : ∀ i j, j ≠ i → ∑ s, c s i * c s j ≠ 0 → ∀ x, f i x * f j x = 0) (x : Config d N) :
    ∑ s, energyDensity V (∑ i, c s i * f i ·) x = ∑ i, energyDensity V (f i) x := by
  have square {a : ι → ℝ} (h : ∀ i j, j ≠ i → ∑ s, c s i * c s j ≠ 0 → a i * a j = 0) :
      ∑ s, (∑ i, c s i * a i) ^ 2 = ∑ i, a i ^ 2 := by
    simp only [sq, Finset.sum_mul_sum, mul_mul_mul_comm _ (a _) _ (a _)]
    --> ⊢ ∑ x, ∑ x_1, ∑ x_2, c x x_1 * c x x_2 * (a x_1 * a x_2) = ∑ x, a x * a x
    rw [← Finset.sum_comm_cycle]
    --> ⊢ ∑ x, ∑ y, ∑ z, c z x * c z y * (a x * a y) = ∑ x, a x * a x
    simp only [← Finset.sum_mul]
    --> ⊢ ∑ x, ∑ x_1, (∑ i, c i x * c i x_1) * (a x * a x_1) = ∑ x, a x * a x
    exact Finset.sum_congr rfl fun i _ => (Fintype.sum_eq_single i fun j ne =>
      mul_eq_zero_of_ne_zero_imp_eq_zero (h i j ne)).trans (by rw [unit, one_mul])
  have along (v) := square fun i j ne meet =>
    mul_fderiv_eq_zero (contDiff_partial (hf i) v).continuous
      (mul_fderiv_eq_zero (hf j).continuous (disjoint i j ne meet) v) v x
  --> along : ∀ (v : Config d N), ∑ s, (∑ i, c s i * (fderiv ℝ (f i) x) v) ^ 2 = ∑ i, (fderiv ℝ (f i) x) v ^ 2
  have chain (s) := (HasFDerivAt.fun_sum (u := .univ) fun i _ =>
    (hasFDerivAt_of_smooth (hf i) x).const_mul (c s i)).fderiv
  --> chain : ∀ (s : ι), fderiv ℝ (fun a => ∑ c_1, c s c_1 * f c_1 a) x = ∑ i, c s i • fderiv ℝ (f i) x
  simp only [energyDensity, gradSq, sum_apply, smul_apply, smul_eq_mul, along, chain,
    square (disjoint · · · · x), Finset.sum_add_distrib, ← Finset.sum_div, Finset.sum_comm (γ := ι),
    ← Finset.mul_sum]

theorem integral_comp_perm (f : Config d N → ℝ) (σ : Perm (Fin N)) :
    ∫ x : Config d N, f (x ∘ σ) = ∫ x, f x :=
  (volume_measurePreserving_piCongrLeft (fun _ => Point d) σ).symm.integral_comp' f

/-- **Antisymmetrisation.** A bound for fermions holds for labelled particles that can't be
exchanged, however many of them have each spin. -/
theorem FermiNonneg.formNonneg {spin : Fin N → ZMod 2} (h : FermiNonneg V)
    (hV : LocallyIntegrable V) (symm : ∀ x (σ : Perm (Fin N)), V (x ∘ σ) = V x)
    (hS : NoExchange spin univ S) : FormNonneg S V := by
  refine ⟨hV, fun ψ hψ sub => ?_⟩
  -- Trade the rarer spin for a state `c` that has half of the spins up.
  --> ψ : Config d N → ℝ;  hψ : IsWave ψ;  sub : support ψ ⊆ S
  --> ⊢ 0 ≤ ∫ (x : Config d N), energyDensity V ψ x
  obtain ⟨s, few⟩ := Fintype.exists_card_fiber_lt_of_card_lt_mul spin (n := N / 2 + 1)
    (by simp; /-> ⊢ N < 2 * (N / 2 + 1) -/ omega)
  --> s : ZMod 2;  few : #{x | spin x = s} < N / 2 + 1
  have up := Fin.card_filter_val_lt (n := N) (m := N / 2)
  --> up : #{i | ↑i < N / 2} = min N (N / 2)
  obtain ⟨c, fixed, ortho⟩ := exists_spinState (S := {i | spin i = s}) (T := {i | i.val < N / 2})
    (by omega) (by rw [Fintype.card_fin]; /-> ⊢ #{i | ↑i < N / 2} + #{i | spin i = s} ≤ N -/ omega)
  --> c : Perm (Fin N) → ℝ
  --> fixed : ∀ (g σ : Perm (Fin N)), (∀ (i : Fin N), g i ∈ {i | ↑i < N / 2} ↔ i ∈ {i | ↑i < N / 2}) → c (g * σ) = c σ
  --> ortho : ∀ (σ τ : Perm (Fin N)), ∑ g, c (g * σ) * c (g * τ) = if Finset.image ⇑σ {i | spin i = s} = Finset.image ⇑τ {i | spin i = s} then 1 else 0
  let a (σ : Perm (Fin N)) := σ.sign * c σ
  have signs (σ τ) :
      ∑ g, a (g * σ) * a (g * τ) = (σ.sign * τ.sign : ℤˣ) * ∑ g, c (g * σ) * c (g * τ) := by
    refine (Finset.sum_congr rfl fun g _ => ?_).trans (Finset.mul_sum ..).symm
    --> g : Perm (Fin N);  x✝ : g ∈ Finset.univ
    --> ⊢ a (g * σ) * a (g * τ) = ↑↑(Perm.sign σ * Perm.sign τ) * (c (g * σ) * c (g * τ))
    rcases Int.units_eq_one_or g.sign with eq | eq <;> simp [a, eq] <;> ring
  have image (σ : Perm (Fin N)) : IsWave fun x => ψ (x ∘ σ) :=
    hψ.comp_injective (J := select σ) σ.surjective.injective_comp_right
  have wave (a : _ → ℝ) := IsWave.sum .univ fun σ => (image σ).mul_left (contDiff_const (c := a σ))
  --> wave : ∀ (a : Perm (Fin N) → ℝ), IsWave fun x => ∑ i, a i * ψ (x ∘ ⇑i)
  have each {φ} (hφ : IsWave φ) (σ : Perm (Fin N)) :
      ∫ x, energyDensity V (fun x => φ (x ∘ σ)) x = ∫ x, energyDensity V φ x := by
    rw [← integral_comp_perm (energyDensity V φ) σ]
    --> ⊢ ∫ (x : Config d N), energyDensity V (fun x => φ (x ∘ ⇑σ)) x = ∫ (x : Config d N), energyDensity V φ (x ∘ ⇑σ)
    simp only [energyDensity, gradSq_comp_select hφ.smooth σ.injective, symm]
  -- For each arrangement `g` of the spins, the antisymmetric sum is a relabelled Fermi state.
  have bound (g) : 0 ≤ ∫ x, energyDensity V (fun x => ∑ σ, a (g * σ) * ψ (x ∘ σ)) x := by
    rw [← each (wave _) g]
    --> ⊢ 0 ≤ ∫ (x : Config d N), energyDensity V (fun x => ∑ i, a (g * i) * ψ ((x ∘ ⇑g) ∘ ⇑i)) x
    refine (h _ (wave a) fun i j ne same x => ?_).trans_eq ?_
    --> i j : Fin N;  ne : i ≠ j;  same : ↑i < N / 2 ↔ ↑j < N / 2;  x : Fin N → Point d
    --> ⊢ ∑ i_1, a i_1 * ψ ((x ∘ ⇑(Equiv.swap i j)) ∘ ⇑i_1) = -∑ i, a i * ψ (x ∘ ⇑i)
    · rw [← Finset.sum_neg_distrib]
      --> ⊢ ∑ i_1, a i_1 * ψ ((x ∘ ⇑(Equiv.swap i j)) ∘ ⇑i_1) = ∑ x_1, -(a x_1 * ψ (x ∘ ⇑x_1))
      refine Fintype.sum_equiv (.mulLeft (Equiv.swap i j)) _ _ fun σ => ?_
      --> σ : Perm (Fin N)
      --> ⊢ a σ * ψ ((x ∘ ⇑(Equiv.swap i j)) ∘ ⇑σ) = -(a ((Equiv.mulLeft (Equiv.swap i j)) σ) * ψ (x ∘ ⇑((Equiv.mulLeft (Equiv.swap i j)) σ)))
      simp [a, fixed (Equiv.swap i j) σ (by clear * - same; grind), ne, comp_def]
    --> ⊢ ∫ (x : Config d N), energyDensity V (fun x => ∑ i, a i * ψ (x ∘ ⇑i)) x = …
    · exact congrArg (∫ x, energyDensity V · x) <| funext fun x =>
        (Equiv.sum_comp (.mulLeft g) fun σ => a σ * ψ (x ∘ σ)).symm
  -- In the sum over `g`, two terms could interfere only through an exchange.
  have total := energyDensity_sum (V := V) (fun σ => (image σ).smooth) (fun g σ => a (g * σ))
    (by simp [signs, ortho]) fun σ τ ne meet x => by
      --> σ τ : Perm (Fin N);  ne : τ ≠ σ;  meet : ∑ s, a (s * σ) * a (s * τ) ≠ 0;  x : Config d N
      --> ⊢ ψ (x ∘ ⇑σ) * ψ (x ∘ ⇑τ) = 0
      rw [signs, ortho] at meet
      --> meet : (↑↑(Perm.sign σ * Perm.sign τ) * if Finset.image ⇑σ {i | spin i = s} = Finset.image ⇑τ {i | spin i = s} then 1 else 0) ≠ 0
      have same := (ite_ne_right_iff.1 (right_ne_zero_of_mul meet)).1
      --> same : Finset.image ⇑σ {i | spin i = s} = Finset.image ⇑τ {i | spin i = s}
      contrapose! ne
      --> ne : ψ (x ∘ ⇑σ) * ψ (x ∘ ⇑τ) ≠ 0  ⊢ τ = σ
      refine (inv_mul_eq_one.1 <| hS _ (sub (left_ne_zero_of_mul ne)) _
        (sub (right_ne_zero_of_mul ne)) _ (subset_univ _) ⟨toFinite _, fun i => ?_, by simp⟩).symm
      --> i : Fin N  ⊢ spin ((σ⁻¹ * τ) i) = spin i
      refine (by decide : ∀ s t u : ZMod 2, (t = s ↔ u = s) → t = u) s _ _ ?_
      --> ⊢ spin ((σ⁻¹ * τ) i) = s ↔ spin i = s
      simpa [← σ.eq_symm_apply] using congr(τ i ∈ $same)
  --> total : ∀ (x : Config d N), ∑ s, energyDensity V (fun x => ∑ i, a (s * i) * ψ (x ∘ ⇑i)) x = ∑ i, energyDensity V (fun x => ψ (x ∘ ⇑i)) x
  have := Finset.univ.sum_nonneg fun g _ => bound g
  --> this : 0 ≤ ∑ i, ∫ (x : Config d N), energyDensity V (fun x => ∑ σ, a (i * σ) * ψ (x ∘ ⇑σ)) x
  rw [← integral_finsetSum _ fun _ _ => (wave _).integrable_energyDensity hV, funext total,
    integral_finsetSum _ fun σ _ => (image σ).integrable_energyDensity hV] at this
  --> this : 0 ≤ ∑ i, ∫ (a : Config d N), energyDensity V (fun x => ψ (x ∘ ⇑i)) a
  simpa [each hψ, Fintype.card_pos] using this

end Jellium.Crystal

end Crystal.Antisymmetry

section Crystal.Variational

/-! # The variational principle for random configurations

A random configuration with the probability density `ρ` is a trial state, with the wave function
`√ρ`. We never need to know `ρ`, because its kinetic energy is the supremum of the mean of
`(-Δ f - |∇ f| ^ 2) / 2` over functions `f`, which is attained at `f = log √ρ` (Donsker and
Varadhan). To obtain a smooth wave function with compact support, we blur `ρ` slightly and cut it
off where it is small. -/

open MeasureTheory Set Function Filter Topology Metric

namespace Jellium.Crystal

variable {d N : ℕ} {Ω : Type*} [MeasurableSpace Ω] {P : Measure Ω} {X : Ω → Config d N}
  {V W f ρ : Config d N → ℝ} {T ε : ℝ}

/-- The random configuration `X` has a kinetic energy of at most `T`. -/
def KineticLe (P : Measure Ω) (X : Ω → Config d N) (T : ℝ) : Prop :=
  ∀ f, IsWave f → ∫ ω, (-laplace f (X ω) - gradSq f (X ω)) / 2 ∂P ≤ T

theorem KineticLe.translate (h : KineticLe P X T) (t : Config d N) : KineticLe P (X · + t) T :=
  fun f hf => by simpa only [laplace_translate, gradSq_translate] using h _ (hf.translate t)

/-- The function `max · c`, with its corner rounded. -/
theorem exists_smooth_max (c : ℝ) (hε : 0 < ε) :
    ∃ m : ℝ → ℝ, IsSmooth m ∧ (∀ s ≤ c - ε, m s = c) ∧ (∀ s ≥ c + ε, m s = s) ∧
      (∀ s, deriv m s ∈ Icc 0 1) ∧ ∀ s, m s ∈ Icc (max s c) (max s c + ε) := by
  -- Integrate a smooth step, and shift the result until it ends on the diagonal.
  let h (s : ℝ) := (s / ε).smoothTransition
  let H (s : ℝ) := ∫ t in 0..s, h t
  have smooth : IsSmooth h := Real.smoothTransition.contDiff.comp (by fun_prop)
  have H' (s) : HasDerivAt H (h s) s := (smooth.continuous.integral_hasStrictDerivAt 0 s).hasDerivAt
  have unit (s) : h s ∈ Icc 0 1 := ⟨Real.smoothTransition.nonneg _, Real.smoothTransition.le_one _⟩
  have mean {s t : ℝ} (hst : s ≤ t) : ∃ r ∈ Icc s t, H t - H s = h r * (t - s) := by
    rcases hst.eq_or_lt with rfl | lt
    --> hst : s ≤ s  ⊢ ∃ r ∈ Icc s s, H s - H s = h r * (s - s)
    · simp
    --> lt : s < t
    obtain ⟨r, hr, eq⟩ := exists_hasDerivAt_eq_slope H h lt
      (HasDerivAt.continuousOn fun s _ => H' s) fun s _ => H' s
    --> r : ℝ;  hr : r ∈ Ioo s t;  eq : h r = (H t - H s) / (t - s)
    exact ⟨r, Ioo_subset_Icc_self hr, by rw [eq, div_mul_cancel₀ _ (sub_pos.2 lt).ne']⟩
  have slope {s t : ℝ} (hst : s ≤ t) : H s ≤ H t ∧ H t - H s ≤ t - s := by
    obtain ⟨r, -, eq⟩ := mean hst
    --> r : ℝ;  eq : H t - H s = h r * (t - s)
    constructor <;> nlinarith [(unit r).1, (unit r).2]
  have low {s} (hs : s ≤ 0) : H s = 0 := by
    obtain ⟨r, hr, eq⟩ := mean hs
    --> r : ℝ;  hr : r ∈ Icc s 0;  eq : H 0 - H s = h r * (0 - s)
    simpa [H, h, Real.smoothTransition.zero_of_nonpos (div_nonpos_of_nonpos_of_nonneg hr.2 hε.le)]
      using eq
  have high {s} (hs : ε ≤ s) : H s - H ε = s - ε := by
    obtain ⟨r, hr, eq⟩ := mean hs
    --> r : ℝ;  hr : r ∈ Icc ε s;  eq : H s - H ε = h r * (s - ε)
    simpa [h, Real.smoothTransition.one_of_one_le ((one_le_div hε).2 hr.1)] using eq
  have hH : IsSmooth H :=
    contDiff_infty_iff_deriv.2 ⟨fun s => (H' s).differentiableAt, deriv_eq H' ▸ smooth⟩
  have corner := slope hε.le
  --> corner : H 0 ≤ H ε ∧ H ε - H 0 ≤ ε - 0
  have zero := low le_rfl
  --> zero : H 0 = 0
  refine ⟨fun s => c + H (s + (ε - H ε - c)), contDiff_const.add (hH.comp (by fun_prop)),
    fun s hs => ?_, fun s hs => ?_,
    fun s => (((H' _).comp_add_const s _).const_add c).deriv ▸ unit _, fun s => ?_⟩
  --> s : ℝ;  hs : s ≤ c - ε  ⊢ (fun s => c + H (s + (ε - H ε - c))) s = c
  all_goals
    have := @low (s + (ε - H ε - c))
    have := @high (s + (ε - H ε - c))
    have := @slope 0 (s + (ε - H ε - c))
    have := @slope (s + (ε - H ε - c)) ε
    clear_value H
    clear low high slope mean
    grind

/-! ## From a smooth density to a wave function -/

theorem IsWave.integral_partial_mul (hf : IsWave f) (hρ : IsSmooth ρ) (v : Config d N) :
    ∫ x, ρ x * fderiv ℝ f x v + fderiv ℝ ρ x v * f x = 0 := by
  have h₁ := ((hf.partialDeriv v).mul_left hρ).integrable
  --> h₁ : Integrable (fun x => ρ x * (fderiv ℝ f x) v) volume
  have h₂ := (hf.mul_left (contDiff_partial hρ v)).integrable
  --> h₂ : Integrable (fun x => (fderiv ℝ ρ x) v * f x) volume
  rw [integral_add h₁ h₂, integral_mul_fderiv_eq_neg_fderiv_mul_of_integrable h₂ h₁
    (hf.mul_left hρ).integrable (fun x _ => hρ.differentiable (by simp) x)
    fun x _ => hf.smooth.differentiable (by simp) x, neg_add_cancel]

/-- The integrand of `KineticLe`. -/
theorem IsWave.localKinetic (hf : IsWave f) : IsWave fun x => (-laplace f x - gradSq f x) / 2 := by
  convert (hf.laplace.add hf.gradSq).mul_left (contDiff_const (c := -1 / 2)) using 2
  --> x✝ : Config d N  ⊢ (-laplace f x✝ - gradSq f x✝) / 2 = -1 / 2 * (laplace f x✝ + gradSq f x✝)
  ring

/-- Integration by parts compares the kinetic energy of `ψ` with the test by `f` of `ρ`. -/
theorem IsWave.integral_gradSq_le {ψ : Config d N → ℝ} (hψ : IsWave ψ) (hf : IsWave f)
    (hρ : IsSmooth ρ)
    (le : ∀ x v, fderiv ℝ ψ x v ^ 2 + ρ x * fderiv ℝ f x v ^ 2 ≤ fderiv ℝ ρ x v * fderiv ℝ f x v) :
    (∫ x, gradSq ψ x) / 2 ≤ ∫ x, ρ x * ((-laplace f x - gradSq f x) / 2) := by
  have flux (v) := (((hf.partialDeriv v).partialDeriv v).mul_left hρ).add
    ((hf.partialDeriv v).mul_left (contDiff_partial hρ v))
  --> flux : ∀ (v : Config d N), IsWave fun x => ρ x * (fderiv ℝ (fun x => (fderiv ℝ f x) v) x) v + (fderiv ℝ ρ x) v * (fderiv ℝ f x) v
  have test := (hf.localKinetic.mul_left hρ).integrable
  --> test : Integrable (fun x => ρ x * ((-laplace f x - gradSq f x) / 2)) volume
  have := integral_mono ((hψ.gradSq.integrable.div_const 2).sub' test) ((integrable_finsetSum .univ
      fun (p : Fin N × Fin d) _ => (flux (axis p.1 p.2)).integrable).div_const 2) fun x => by
      --> x : Config d N
      --> ⊢ gradSq ψ x / 2 - … ≤ (∑ i, (ρ x * (fderiv ℝ (fun x => (fderiv ℝ f x) (axis i.1 i.2)) x) (axis i.1 i.2) + (fderiv ℝ ρ x) (axis i.1 i.2) * (fderiv ℝ f x) (axis i.1 i.2))) / 2
      beta_reduce
      grw [← le]
      --> ⊢ … ≤ (∑ i, (… + ((fderiv ℝ ψ x) (axis i.1 i.2) ^ 2 + ρ x * (fderiv ℝ f x) (axis i.1 i.2) ^ 2))) / 2
      simp only [Fintype.sum_prod_type, Finset.sum_add_distrib, ← Finset.mul_sum, gradSq, laplace]
      --> ⊢ (∑ i, ∑ k, (fderiv ℝ ψ x) (axis i k) ^ 2) / 2 - ρ x * ((-∑ i, ∑ k, (fderiv ℝ (fun x => (fderiv ℝ f x) (axis i k)) x) (axis i k) - ∑ i, ∑ k, (fderiv ℝ f x) (axis i k) ^ 2) / 2) ≤ (ρ x * ∑ x_1, ∑ x_2, (fderiv ℝ (fun x => (fderiv ℝ f x) (axis x_1 x_2)) x) (axis x_1 x_2) + (∑ x_1, ∑ x_2, (fderiv ℝ ψ x) (axis x_1 x_2) ^ 2 + ρ x * ∑ x_1, ∑ x_2, (fderiv ℝ f x) (axis x_1 x_2) ^ 2)) / 2
      linarith
  --> this : ∫ (x : Config d N), gradSq ψ x / 2 - ρ x * ((-laplace f x - gradSq f x) / 2) ≤ ∫ (x : Config d N), (∑ i, (ρ x * (fderiv ℝ (fun x => (fderiv ℝ f x) (axis i.1 i.2)) x) (axis i.1 i.2) + (fderiv ℝ ρ x) (axis i.1 i.2) * (fderiv ℝ f x) (axis i.1 i.2))) / 2
  rw [integral_sub (hψ.gradSq.integrable.div_const 2) test, integral_div, integral_div,
    integral_finsetSum _ fun _ _ => (flux _).integrable] at this
  --> this : (∫ (a : Config d N), gradSq ψ a) / 2 - ∫ (a : Config d N), ρ a * ((-laplace f a - gradSq f a) / 2) ≤ (∑ i, ∫ (a : Config d N), ρ a * (fderiv ℝ … a) (axis i.1 i.2) + (fderiv ℝ ρ a) (axis i.1 i.2) * (fderiv ℝ f a) (axis i.1 i.2)) / 2
  simpa [(hf.partialDeriv _).integral_partial_mul hρ] using this

/-- `√ρ` is approximated by wave functions of no greater kinetic energy. -/
theorem exists_wave_near_sqrt (hρ : IsSmooth ρ) (pos : ∀ x, 0 ≤ ρ x)
    (decay : Tendsto ρ (cocompact _) (𝓝 0))
    (hT : ∀ f, IsWave f → ∫ x, ρ x * ((-laplace f x - gradSq f x) / 2) ≤ T) (hε : 0 < ε) :
    ∃ ψ, IsWave ψ ∧ (∫ x, gradSq ψ x) / 2 ≤ T ∧ ∀ x, √(ρ x) - √ε ≤ ψ x ∧ ψ x ^ 2 ≤ ρ x := by
  -- Raise `ρ` to at least `ε`. Its root gives the wave function, and its logarithm the test.
  obtain ⟨m, hm, low, -, slope, near⟩ := exists_smooth_max ε (half_pos hε)
  --> m : ℝ → ℝ;  hm : IsSmooth m;  low : ∀ s ≤ ε - ε / 2, m s = ε;  slope : ∀ (s : ℝ), deriv m s ∈ Icc 0 1
  --> near : ∀ (s : ℝ), m s ∈ Icc (max s ε) (max s ε + ε / 2)
  have ge (x) : ρ x ≤ m (ρ x) ∧ ε ≤ m (ρ x) := max_le_iff.1 (near _).1
  have hmρ (x) : 0 < m (ρ x) := hε.trans_le (ge x).2
  have compact (F : ℝ → ℝ) : HasCompactSupport fun x => F (m (ρ x)) - F ε := by
    rw [hasCompactSupport_iff_eventuallyEq, coclosedCompact_eq_cocompact]
    --> ⊢ (fun x => F (m (ρ x)) - F ε) =ᶠ[cocompact (Config d N)] 0
    exact (decay.eventually_le_const (half_pos hε)).mono fun x hx => by
      --> x : Config d N;  hx : ρ x ≤ ε / 2  ⊢ (fun x => F (m (ρ x)) - F ε) x = 0 x
      simp [low (ρ x) (by linarith)]
  have hψ : IsWave fun x => √(m (ρ x)) - √ε :=
    ⟨((hm.comp hρ).sqrt fun x => (hmρ x).ne').sub contDiff_const, compact _⟩
  have hf : IsWave fun x => 2⁻¹ * ((m (ρ x)).log - ε.log) :=
    .mul_left ⟨((hm.comp hρ).log fun x => (hmρ x).ne').sub contDiff_const, compact _⟩ contDiff_const
  refine ⟨_, hψ, (hψ.integral_gradSq_le hf hρ fun x v => ?_).trans (hT _ hf),
    fun x => ⟨by grw [← (ge x).1], ?_⟩⟩
  --> x v : Config d N
  --> ⊢ (fderiv ℝ (fun x => √(m (ρ x)) - √ε) x) v ^ 2 + ρ x * (fderiv ℝ (fun x => 2⁻¹ * (Real.log (m (ρ x)) - Real.log ε)) x) v ^ 2 ≤ (fderiv ℝ ρ x) v * (fderiv ℝ (fun x => 2⁻¹ * (Real.log (m (ρ x)) - Real.log ε)) x) v
  · have chain : HasFDerivAt (fun x => m (ρ x)) _ x :=
      (hm.differentiable (by simp) _).hasDerivAt.comp_hasFDerivAt x (hasFDerivAt_of_smooth hρ x)
    --> chain : HasFDerivAt (fun x => m (ρ x)) (deriv m (ρ x) • fderiv ℝ ρ x) x
    rw [((chain.sqrt (hmρ x).ne').sub_const _).fderiv,
      (((chain.log (hmρ x).ne').sub_const _).const_mul _).fderiv]
    --> ⊢ ((1 / (2 * √(m (ρ x)))) • deriv m (ρ x) • fderiv ℝ ρ x) v ^ 2 + ρ x * (2⁻¹ • (m (ρ x))⁻¹ • deriv m (ρ x) • fderiv ℝ ρ x) v ^ 2 ≤ (fderiv ℝ ρ x) v * (2⁻¹ • (m (ρ x))⁻¹ • deriv m (ρ x) • fderiv ℝ ρ x) v
    simp only [smul_apply, smul_eq_mul, mul_pow, div_pow, Real.sq_sqrt (hmρ x).le]
    --> ⊢ 1 ^ 2 / (2 ^ 2 * m (ρ x)) * (deriv m (ρ x) ^ 2 * (fderiv ℝ ρ x) v ^ 2) + ρ x * (2⁻¹ ^ 2 * ((m (ρ x))⁻¹ ^ 2 * (deriv m (ρ x) ^ 2 * (fderiv ℝ ρ x) v ^ 2))) ≤ (fderiv ℝ ρ x) v * (2⁻¹ * ((m (ρ x))⁻¹ * (deriv m (ρ x) * (fderiv ℝ ρ x) v)))
    have := hmρ x
    --> this : 0 < m (ρ x)
    obtain ⟨h₀, h₁⟩ := slope (ρ x)
    --> h₀ : 0 ≤ deriv m (ρ x);  h₁ : deriv m (ρ x) ≤ 1
    have key : deriv m (ρ x) * (m (ρ x) + ρ x) ≤ 2 * m (ρ x) := by nlinarith [ge x, pos x]
    field_simp
    --> ⊢ deriv m (ρ x) ^ 2 * (fderiv ℝ ρ x) v ^ 2 * (m (ρ x) + ρ x) ≤ 2 * m (ρ x) * deriv m (ρ x) * (fderiv ℝ ρ x) v ^ 2
    linarith [mul_le_mul_of_nonneg_left key (mul_nonneg h₀ (sq_nonneg (fderiv ℝ ρ x v)))]
  --> x : Config d N  ⊢ (√(m (ρ x)) - √ε) ^ 2 ≤ ρ x
  · have : m (ρ x) ≤ ρ x + ε := by
      have := (near (ρ x)).2
      --> this : m (ρ x) ≤ max (ρ x) ε + ε / 2
      have := low (ρ x)
      --> this : ρ x ≤ ε - ε / 2 → m (ρ x) = ε
      have := pos x
      --> this : 0 ≤ ρ x
      grind only [max_def]
    nlinarith [Real.sq_sqrt (hmρ x).le, Real.sq_sqrt hε.le, Real.sqrt_le_sqrt (ge x).2,
      Real.sqrt_nonneg ε]

/-- The variational principle for a smooth density. -/
theorem FormNonneg.nonneg_density (h : FormNonneg univ V) (hρ : IsSmooth ρ)
    (pos : ∀ x, 0 ≤ ρ x) (decay : Tendsto ρ (cocompact _) (𝓝 0))
    (hT : ∀ f, IsWave f → ∫ x, ρ x * ((-laplace f x - gradSq f x) / 2) ≤ T)
    (int : Integrable fun x => ρ x * V x) : 0 ≤ T + ∫ x, ρ x * V x := by
  obtain ⟨ε, -, hε, lim⟩ := exists_seq_strictAnti_tendsto (0 : ℝ)
  --> ε : ℕ → ℝ;  hε : ∀ (n : ℕ), 0 < ε n;  lim : Tendsto ε atTop (𝓝 0)
  choose ψ hψ kinetic lower upper using fun n => exists_wave_near_sqrt hρ pos decay hT (hε n)
  --> ψ : ℕ → Config d N → ℝ;  hψ : ∀ (n : ℕ), IsWave (ψ n)
  --> kinetic : ∀ (n : ℕ), (∫ (x : Config d N), gradSq (ψ n) x) / 2 ≤ T
  --> lower : ∀ (n : ℕ) (x : Config d N), √(ρ x) - √(ε n) ≤ ψ n x
  --> upper : ∀ (n : ℕ) (x : Config d N), ψ n x ^ 2 ≤ ρ x
  have conv (x) : Tendsto (ψ · x) atTop (𝓝 √(ρ x)) :=
    tendsto_of_tendsto_of_tendsto_of_le_of_le (by simpa using lim.sqrt.const_sub √(ρ x))
      tendsto_const_nhds (lower · x) fun n => Real.le_sqrt_of_sq_le (upper n x)
  have : Tendsto (fun n => ∫ x, V x * ψ n x ^ 2) atTop (𝓝 (∫ x, ρ x * V x)) := by
    refine tendsto_integral_of_dominated_convergence _
      (fun n => h.locallyIntegrable.aestronglyMeasurable.mul (hψ n).sq.integrable.1) int.norm
      (fun n => .of_forall fun x => ?_) (.of_forall fun x => ?_)
    --> n : ℕ;  x : Config d N  ⊢ ‖V x * ψ n x ^ 2‖ ≤ ‖ρ x * V x‖
    · grw [norm_mul, norm_mul, mul_comm, Real.norm_of_nonneg (sq_nonneg _), upper,
        Real.norm_of_nonneg (pos x)]
    --> x : Config d N  ⊢ Tendsto (fun n => V x * ψ n x ^ 2) atTop (𝓝 (ρ x * V x))
    · simpa [pos, mul_comm] using ((conv x).pow 2).const_mul (V x)
  refine ge_of_tendsto' (this.const_add T) fun n => ?_
  --> n : ℕ  ⊢ 0 ≤ T + ∫ (x : Config d N), V x * ψ n x ^ 2
  linarith [h.nonneg (hψ n) (subset_univ _), (hψ n).integral_energyDensity h.locallyIntegrable,
    kinetic n]

/-! ## Potentials whose mean survives blurring -/

/-- A bounded and continuous real function. -/
structure BddCont {E : Type*} [TopologicalSpace E] (f : E → ℝ) : Prop where
  continuous : Continuous f
  bounded : ∃ C, ∀ x, ‖f x‖ ≤ C

namespace BddCont

variable {E F ι : Type*} [TopologicalSpace E] [TopologicalSpace F] {f g : E → ℝ}

theorem const (c : ℝ) : BddCont fun _ : E => c := ⟨continuous_const, _, fun _ => le_rfl⟩

theorem add : BddCont f → BddCont g → BddCont fun x => f x + g x :=
  fun ⟨hf, _, a⟩ ⟨hg, _, b⟩ => ⟨hf.add hg, _, fun x => norm_add_le_of_le (a x) (b x)⟩

theorem sub : BddCont f → BddCont g → BddCont fun x => f x - g x :=
  fun ⟨hf, _, a⟩ ⟨hg, _, b⟩ => ⟨hf.sub hg, _, fun x => norm_sub_le_of_le (a x) (b x)⟩

theorem mul : BddCont f → BddCont g → BddCont fun x => f x * g x :=
  fun ⟨hf, _, a⟩ ⟨hg, _, b⟩ => ⟨hf.mul hg, _, fun x => norm_mul_le_of_le (a x) (b x)⟩

theorem div_const (hf : BddCont f) (c : ℝ) : BddCont fun x => f x / c := hf.mul (const _)

theorem sum {f : ι → E → ℝ} (s : Finset ι) (h : ∀ i, BddCont (f i)) :
    BddCont fun x => ∑ i ∈ s, f i x :=
  Finset.sum_fn s f ▸ Finset.sum_induction f BddCont (fun _ _ => add) (const 0) fun i _ => h i

theorem prod {f : ι → E → ℝ} (s : Finset ι) (h : ∀ i, BddCont (f i)) :
    BddCont fun x => ∏ i ∈ s, f i x :=
  Finset.prod_fn s f ▸ Finset.prod_induction f BddCont (fun _ _ => mul) (const 1) fun i _ => h i

theorem pow (hf : BddCont f) (n : ℕ) : BddCont fun x => f x ^ n := by
  simpa using prod (.range n) fun _ => hf

theorem comp (hf : BddCont f) {g : F → E} (hg : Continuous g) : BddCont fun x => f (g x) :=
  ⟨hf.continuous.comp hg, hf.bounded.imp fun _ h _ => h _⟩

theorem memLp [MeasurableSpace E] [OpensMeasurableSpace E] [IsFiniteMeasure P] (hf : BddCont f)
    {X : Ω → E} (hX : Measurable X) (p : ENNReal) : MemLp (fun ω => f (X ω)) p P :=
  .of_bound (hf.continuous.measurable.comp hX).aestronglyMeasurable _
    (.of_forall fun _ => hf.bounded.choose_spec _)

theorem integrable [MeasurableSpace E] [OpensMeasurableSpace E] [IsFiniteMeasure P] (hf : BddCont f)
    {X : Ω → E} (hX : Measurable X) : Integrable (fun ω => f (X ω)) P :=
  (hf.memLp hX 1).integrable le_rfl

end BddCont

theorem IsWave.bddCont (hf : IsWave f) : BddCont f :=
  ⟨hf.smooth.continuous, hf.compact.exists_bound_of_continuous hf.smooth.continuous⟩

/-- `V` is bounded below, and its mean changes continuously when `X` is translated. -/
structure HasContinuousMean (P : Measure Ω) (X : Ω → Config d N) (V : Config d N → ℝ) : Prop where
  measurable : Measurable V
  bddBelow : ∃ C, ∀ x, C ≤ V x
  integrable (t : Config d N) : Integrable (fun ω => V (X ω + t)) P
  continuous : Continuous fun t => ∫ ω, V (X ω + t) ∂P

theorem HasContinuousMean.add (hV : HasContinuousMean P X V) (hW : HasContinuousMean P X W) :
    HasContinuousMean P X fun x => V x + W x where
  measurable := hV.measurable.add hW.measurable
  bddBelow := ⟨_, fun x => add_le_add (hV.bddBelow.choose_spec x) (hW.bddBelow.choose_spec x)⟩
  integrable t := (hV.integrable t).add (hW.integrable t)
  continuous := (hV.continuous.add hW.continuous).congr fun t =>
    (integral_add (hV.integrable t) (hW.integrable t)).symm

theorem HasContinuousMean.sum {ι : Type*} {V : ι → Config d N → ℝ} (s : Finset ι)
    (h : ∀ i, HasContinuousMean P X (V i)) : HasContinuousMean P X fun x => ∑ i ∈ s, V i x :=
  Finset.sum_fn s V ▸ Finset.sum_induction V (HasContinuousMean P X) (fun _ _ => add)
    ⟨measurable_const, ⟨0, by simp⟩, by simp, by simp [continuous_const]⟩ fun i _ => h i

theorem BddCont.hasContinuousMean [IsFiniteMeasure P] (hV : BddCont V) (hX : Measurable X) :
    HasContinuousMean P X V :=
  have ⟨cont, C, hC⟩ := hV
  have int (t) := hV.integrable (P := P) (hX.add_const t)
  ⟨cont.measurable, ⟨-C, fun x => neg_le_of_abs_le (hC x)⟩, int,
    continuous_of_dominated (fun t => (int t).1) (fun _ => .of_forall fun _ => hC _)
      (integrable_const C) (.of_forall fun _ => by fun_prop)⟩

/-! ## Blurring -/

variable [IsFiniteMeasure P]

/-- The density of the sum of `X` and independent noise, whose density is the bump `k`. -/
noncomputable def blur (P : Measure Ω) (X : Ω → Config d N) (k : ContDiffBump (0 : Config d N))
    (x : Config d N) : ℝ :=
  ∫ ω, k.normed volume (x - X ω) ∂P

theorem contDiff_blur (hX : Measurable X) (k : ContDiffBump (0 : Config d N)) :
    IsSmooth (blur P X k) := by
  convert (k.hasCompactSupport_normed (μ := volume)).contDiff_convolution_right (.mul ℝ ℝ)
    (locallyIntegrable_const (μ := P.map X) 1) (k.contDiff_normed (n := ⊤)) using 1
  --> ⊢ blur P X k = convolution (fun x => 1) (k.normed volume) (ContinuousLinearMap.mul ℝ ℝ) (Measure.map X P)
  ext x
  --> x : Config d N
  --> ⊢ blur P X k x = convolution (fun x => 1) (k.normed volume) (ContinuousLinearMap.mul ℝ ℝ) (Measure.map X P) x
  have := k.continuous_normed (μ := volume)
  --> this : Continuous (k.normed volume)
  rw [convolution_def, integral_map hX.aemeasurable (by fun_prop)]
  --> ⊢ blur P X k x = ∫ (x_1 : Ω), ((ContinuousLinearMap.mul ℝ ℝ) 1) (k.normed volume (x - X x_1)) ∂P
  simp [blur]

/-- The blurred density vanishes at infinity. -/
theorem tendsto_blur (hX : Measurable X) (k : ContDiffBump (0 : Config d N)) :
    Tendsto (blur P X k) (cocompact _) (𝓝 0) := by
  have hk : IsWave (k.normed volume) := ⟨k.contDiff_normed, k.hasCompactSupport_normed⟩
  have : (cocompact (Config d N)).IsCountablyGenerated := by
    rw [← cobounded_eq_cocompact, ← comap_norm_atTop]
    --> ⊢ (comap norm atTop).IsCountablyGenerated
    infer_instance
  obtain ⟨C, hC⟩ := hk.bddCont.bounded
  --> C : ℝ;  hC : ∀ (x : Config d N), ‖k.normed volume x‖ ≤ C
  rw [← integral_zero Ω ℝ (μ := P)]
  --> ⊢ Tendsto (blur P X k) (cocompact (Config d N)) (𝓝 (∫ (x : Ω), 0 ∂P))
  exact tendsto_integral_filter_of_dominated_convergence _
    (.of_forall fun x => (hk.bddCont.integrable (hX.const_sub x)).1)
    (.of_forall fun _ => .of_forall fun _ => hC _) (integrable_const C) <| .of_forall fun ω =>
      hk.compact.is_zero_at_infty.comp (Homeomorph.subRight (X ω)).map_cocompact.le

/-- A mean in the blurred state is an average of means in translated states. -/
theorem HasContinuousMean.integral_blur_le (h : HasContinuousMean P X V) (hX : Measurable X)
    (k : ContDiffBump (0 : Config d N)) {m : ℝ}
    (le : ∀ t ∈ ball 0 k.rOut, ∫ ω, V (X ω + t) ∂P ≤ m) :
    Integrable (fun x => blur P X k x * V x) ∧ ∫ x, blur P X k x * V x ≤ m := by
  obtain ⟨hV, ⟨C, hC⟩, int, cont⟩ := h
  --> hV : Measurable V;  int : ∀ (t : Config d N), Integrable (fun ω => V (X ω + t)) P
  --> cont : Continuous fun t => ∫ (ω : Ω), V (X ω + t) ∂P;  C : ℝ;  hC : ∀ (x : Config d N), C ≤ V x
  have hk := k.continuous_normed (μ := volume)
  --> hk : Continuous (k.normed volume)
  have weighted {g : Config d N → ℝ} (hg : Continuous g) :
      Integrable fun t => k.normed volume t * g t :=
    (hk.mul hg).integrable_of_hasCompactSupport k.hasCompactSupport_normed.mul_right
  -- Fubini's theorem applies, since `V` is bounded below and its mean is continuous.
  have joint : Integrable (fun p : Ω × _ => k.normed volume p.2 * V (X p.1 + p.2)) (P.prod volume)
  --> ⊢ Integrable (fun p => k.normed volume p.2 * V (X p.1 + p.2)) (P.prod volume)
  · suffices Integrable (fun p : Ω × _ => k.normed volume p.2 * (V (X p.1 + p.2) - C))
        (P.prod volume) by
      --> this : Integrable (fun p => k.normed volume p.2 * (V (X p.1 + p.2) - C)) (P.prod volume)
      simpa [mul_sub] using this.fun_add ((k.integrable_normed.mul_const C).comp_snd P)
    --> ⊢ Integrable (fun p => k.normed volume p.2 * (V (X p.1 + p.2) - C)) (P.prod volume)
    refine (integrable_prod_iff' (Measurable.aestronglyMeasurable (by fun_prop))).2
      ⟨.of_forall fun t => ((int t).sub' (integrable_const C)).const_mul (k.normed volume t), ?_⟩
    --> ⊢ Integrable (fun y => ∫ (x : Ω), ‖k.normed volume (x, y).2 * (V (X (x, y).1 + (x, y).2) - C)‖ ∂P) volume
    simp only [Real.norm_of_nonneg (mul_nonneg (k.nonneg_normed _) (sub_nonneg.2 (hC _))),
      integral_const_mul, integral_sub (int _) (integrable_const C)]
    --> ⊢ Integrable (fun y => k.normed volume y * (∫ (a : Ω), V (X a + y) ∂P - ∫ (a : Ω), C ∂P)) volume
    exact weighted (cont.sub continuous_const)
  --> joint : Integrable (fun p => k.normed volume p.2 * V (X p.1 + p.2)) (P.prod volume)
  have shear : MeasurePreserving (fun p : Ω × Config d N => (p.1, p.2 - X p.1)) (P.prod volume)
      (P.prod volume) :=
    (MeasurePreserving.id P).skew_product (g := fun ω x => x - X ω) (by fun_prop)
      (.of_forall fun _ => map_sub_right_eq_self ..)
  have sheared := shear.integrable_comp_of_integrable joint
  --> sheared : Integrable ((fun p => k.normed volume p.2 * V (X p.1 + p.2)) ∘ fun p => (p.1, p.2 - X p.1)) (P.prod volume)
  simp only [comp_def, add_sub_cancel] at sheared
  --> sheared : Integrable (fun x => k.normed volume (x.2 - X x.1) * V x.2) (P.prod volume)
  simp only [blur, ← integral_mul_const]
  --> ⊢ Integrable (fun x => ∫ (a : Ω), k.normed volume (x - X a) * V x ∂P) volume ∧ ∫ (x : Config d N), ∫ (a : Ω), k.normed volume (x - X a) * V x ∂P ≤ m
  refine ⟨sheared.integral_prod_right, ?_⟩
  --> ⊢ ∫ (x : Config d N), ∫ (a : Ω), k.normed volume (x - X a) * V x ∂P ≤ m
  calc _ = ∫ ω, (∫ x, k.normed volume (x - X ω) * V x) ∂P := (integral_integral_swap sheared).symm
    _ = ∫ ω, (∫ t, k.normed volume t * V (X ω + t)) ∂P := by
      congr 1 with ω
      --> ω : Ω
      --> ⊢ ∫ (x : Config d N), k.normed volume (x - X ω) * V x = ∫ (t : Config d N), k.normed volume t * V (X ω + t)
      rw [← integral_add_left_eq_self _ (X ω)]
      --> ⊢ ∫ (x : Config d N), k.normed volume (X ω + x - X ω) * V (X ω + x) ∂volume = …
      simp
    _ = ∫ t, k.normed volume t * ∫ ω, V (X ω + t) ∂P := by
      simp only [← integral_const_mul]
      --> ⊢ … = ∫ (t : Config d N), ∫ (a : Ω), k.normed volume t * V (X a + t) ∂P
      exact integral_integral_swap joint
    _ ≤ ∫ t, k.normed volume t * m := integral_mono (weighted cont) (weighted continuous_const)
        fun t => by
          --> t : Config d N  ⊢ k.normed volume t * ∫ (ω : Ω), V (X ω + t) ∂P ≤ k.normed volume t * m
          by_cases ht : k.normed volume t = 0
          --> ht : k.normed volume t = 0
          · simp [ht]
          --> ht : ¬k.normed volume t = 0
          · exact mul_le_mul_of_nonneg_left (le t (k.support_normed_eq.le ht)) (k.nonneg_normed t)
    _ = m := by rw [integral_mul_const, k.integral_normed, one_mul]

/-- **The variational principle** for a random configuration. -/
theorem FormNonneg.nonneg_mean (h : FormNonneg univ V) (hX : Measurable X) (hT : KineticLe P X T)
    (hV : HasContinuousMean P X V) : 0 ≤ T + ∫ ω, V (X ω) ∂P := by
  refine le_of_forall_pos_le_add fun ε hε => ?_
  --> ε : ℝ;  hε : 0 < ε  ⊢ 0 ≤ T + ∫ (ω : Ω), V (X ω) ∂P + ε
  obtain ⟨δ, hδ, near⟩ := eventually_nhds_iff_ball.1
    ((hV.continuous.tendsto 0).eventually_le_const (lt_add_of_pos_right _ hε))
  --> δ : ℝ;  hδ : δ > 0;  near : ∀ y ∈ ball 0 δ, ∫ (ω : Ω), V (X ω + y) ∂P ≤ ∫ (ω : Ω), V (X ω + 0) ∂P + ε
  let k : ContDiffBump (0 : Config d N) := ⟨δ / 2, δ, half_pos hδ, half_lt_self hδ⟩
  obtain ⟨int, le⟩ := hV.integral_blur_le hX k near
  --> int : Integrable (fun x => blur P X k x * V x) volume
  --> le : ∫ (x : Config d N), blur P X k x * V x ≤ ∫ (ω : Ω), V (X ω + 0) ∂P + ε
  simp only [add_zero] at le
  --> le : ∫ (x : Config d N), blur P X k x * V x ≤ ∫ (ω : Ω), V (X ω) ∂P + ε
  linarith [h.nonneg_density (contDiff_blur hX k)
    (fun _ => integral_nonneg fun _ => k.nonneg_normed _) (tendsto_blur hX k)
    (fun f hf => ((hf.localKinetic.bddCont.hasContinuousMean hX).integral_blur_le hX k
      fun t _ => hT.translate t f hf).2) int]

end Jellium.Crystal

end Crystal.Variational

section Crystal.Measurement

/-! # Gentle measurements of position

A measurement is a family of functions `χ o`, one for each outcome, whose squares add up to one.
It turns the state `ψ` into a mixture of the states `χ o * ψ`. This leaves the distribution of the
positions, and so the potential energy, exactly as it was, and adds the mean of `∑ |∇ χ o| ^ 2 / 2`
to the kinetic energy. That is the localisation formula of Ismagilov, Morgan and Simon (IMS). The
costs of successive measurements add up. -/

open MeasureTheory Set Function

namespace Jellium.Crystal

variable {d N M L : ℕ} {O O' : Type*} [Fintype O] [Fintype O'] {χ : O → Config d N → ℝ}
  {ψ : Config d N → ℝ}

/-- The kinetic energy that the measurement `χ` gives to particles at `x`. -/
noncomputable def recoil (χ : O → Config d N → ℝ) (x : Config d N) : ℝ := ∑ o, gradSq (χ o) x / 2

/-- `χ o x ^ 2` is the probability of the outcome `o`, for particles at `x`. -/
structure IsMeasurement (χ : O → Config d N → ℝ) : Prop where
  smooth (o : O) : IsSmooth (χ o)
  sum_sq (x : Config d N) : ∑ o, χ o x ^ 2 = 1
  bddCont_recoil : BddCont (recoil χ)

open Classical in
/-- The probability that the outcome lies in `A`. -/
noncomputable def chance (χ : O → Config d N → ℝ) (A : Set O) (x : Config d N) : ℝ :=
  ∑ o, χ o x ^ 2 * if o ∈ A then 1 else 0

theorem chance_nonneg (χ : O → Config d N → ℝ) (A : Set O) (x : Config d N) : 0 ≤ chance χ A x :=
  Finset.sum_nonneg fun _ _ => by positivity

theorem exists_of_chance_ne_zero {A : Set O} {x : Config d N} (h : chance χ A x ≠ 0) :
    ∃ o ∈ A, χ o x ≠ 0 := by
  simpa using Finset.exists_ne_zero_of_sum_ne_zero h

theorem chance_prod (χ : O → Config d N → ℝ) (η : O' → Config d N → ℝ) (A : Set O) (A' : Set O')
    (x : Config d N) :
    chance (fun (p : O × O') x => η p.2 x * χ p.1 x) (A ×ˢ A') x =
    chance χ A x * chance η A' x := by
  simp only [chance, Finset.sum_mul_sum, Fintype.sum_prod_type]
  --> ⊢ (∑ x_1, ∑ x_2, (η x_2 x * χ x_1 x) ^ 2 * if (x_1, x_2) ∈ A ×ˢ A' then 1 else 0) = ∑ i, ∑ j, (χ i x ^ 2 * if i ∈ A then 1 else 0) * (η j x ^ 2 * if j ∈ A' then 1 else 0)
  refine Finset.sum_congr rfl fun o _ => Finset.sum_congr rfl fun o' _ => ?_
  --> o : O;  x✝¹ : o ∈ Finset.univ;  o' : O';  x✝ : o' ∈ Finset.univ
  --> ⊢ ((η o' x * χ o x) ^ 2 * if (o, o') ∈ A ×ˢ A' then 1 else 0) = (χ o x ^ 2 * if o ∈ A then 1 else 0) * (η o' x ^ 2 * if o' ∈ A' then 1 else 0)
  split_ifs <;> simp_all only [mem_prod, and_true, and_false, not_true] <;> ring

@[simp] theorem chance_empty (χ : O → Config d N → ℝ) (x : Config d N) : chance χ ∅ x = 0 := by
  simp [chance]

theorem recoil_const (c : O → ℝ) : recoil (fun o (_ : Config d N) => c o) = fun _ => 0 := by
  ext
  --> x✝ : Config d N  ⊢ recoil (fun o x => c o) x✝ = 0
  simp [recoil, gradSq]

/-- A throw of dice is a measurement, which costs nothing. -/
theorem isMeasurement_const {c : O → ℝ} (h : ∑ o, c o ^ 2 = 1) :
    IsMeasurement fun o (_ : Config d N) => c o :=
  ⟨fun _ => contDiff_const, fun _ => h, recoil_const c ▸ .const 0⟩

namespace IsMeasurement

theorem bddCont (h : IsMeasurement χ) (o : O) : BddCont (χ o) :=
  ⟨(h.smooth o).continuous, 1, fun x => (sq_le_one_iff_abs_le_one _).1 <|
    h.sum_sq x ▸ Finset.single_le_sum (fun o _ => sq_nonneg (χ o x)) (Finset.mem_univ o)⟩

theorem bddCont_chance (h : IsMeasurement χ) (A : Set O) : BddCont (chance χ A) :=
  .sum _ fun o => ((h.bddCont o).pow 2).mul (.const _)

theorem chance_compl (h : IsMeasurement χ) (A : Set O) (x : Config d N) :
    chance χ Aᶜ x = 1 - chance χ A x := by
  rw [← h.sum_sq x, chance, chance, ← Finset.sum_sub_distrib]
  --> ⊢ (∑ o, χ o x ^ 2 * if o ∈ Aᶜ then 1 else 0) = ∑ x_1, (χ x_1 x ^ 2 - χ x_1 x ^ 2 * if x_1 ∈ A then 1 else 0)
  exact Finset.sum_congr rfl fun o _ => by by_cases ho : o ∈ A <;> simp [ho]

theorem chance_le_one (h : IsMeasurement χ) (A : Set O) (x : Config d N) : chance χ A x ≤ 1 :=
  sub_nonneg.1 (h.chance_compl A x ▸ chance_nonneg ..)

/-- **The IMS formula.** -/
theorem sum_gradSq_mul (h : IsMeasurement χ) (hψ : IsSmooth ψ) (x : Config d N) :
    ∑ o, gradSq (fun x => χ o x * ψ x) x / 2 = gradSq ψ x / 2 + ψ x ^ 2 * recoil χ x := by
  have χ' (o) := hasFDerivAt_of_smooth (h.smooth o) x
  -- The cross terms add up to the derivative of a constant.
  --> χ' : ∀ (o : O), HasFDerivAt (χ o) (fderiv ℝ (χ o) x) x
  have cross (v) : ∑ o, 2 * χ o x * fderiv ℝ (χ o) x v = 0 := by
    simpa [h.sum_sq] using
      congr($((HasFDerivAt.fun_sum (u := .univ) fun o _ => (χ' o).pow 2).fderiv.symm) v)
  have along (v) : ∑ o, fderiv ℝ (fun x => χ o x * ψ x) x v ^ 2 =
      (∑ o, χ o x ^ 2) * fderiv ℝ ψ x v ^ 2 +
        (∑ o, 2 * χ o x * fderiv ℝ (χ o) x v) * (ψ x * fderiv ℝ ψ x v) +
        (∑ o, fderiv ℝ (χ o) x v ^ 2) * ψ x ^ 2 := by
    simp only [Finset.sum_mul, ← Finset.sum_add_distrib, add_apply, smul_apply, smul_eq_mul,
      ((χ' _).fun_mul (hasFDerivAt_of_smooth hψ x)).fderiv]
    --> ⊢ ∑ x_1, (χ x_1 x * (fderiv ℝ ψ x) v + ψ x * (fderiv ℝ (χ x_1) x) v) ^ 2 = ∑ x_1, (χ x_1 x ^ 2 * (fderiv ℝ ψ x) v ^ 2 + 2 * χ x_1 x * (fderiv ℝ (χ x_1) x) v * (ψ x * (fderiv ℝ ψ x) v) + (fderiv ℝ (χ x_1) x) v ^ 2 * ψ x ^ 2)
    exact Finset.sum_congr rfl fun o _ => by ring
  simp only [recoil, gradSq, ← Finset.sum_div, Finset.sum_comm (γ := O), along, cross, h.sum_sq]
  --> ⊢ (∑ x_1, ∑ x_2, (1 * (fderiv ℝ ψ x) (axis x_1 x_2) ^ 2 + 0 * (ψ x * (fderiv ℝ ψ x) (axis x_1 x_2)) + (∑ o, (fderiv ℝ (χ o) x) (axis x_1 x_2) ^ 2) * ψ x ^ 2)) / 2 = (∑ i, ∑ k, (fderiv ℝ ψ x) (axis i k) ^ 2) / 2 + ψ x ^ 2 * ((∑ x_1, ∑ y, ∑ x_2, (fderiv ℝ (χ x_2) x) (axis x_1 y) ^ 2) / 2)
  simp only [one_mul, zero_mul, add_zero, Finset.sum_add_distrib, ← Finset.sum_mul]
  --> ⊢ (∑ x_1, ∑ x_2, (fderiv ℝ ψ x) (axis x_1 x_2) ^ 2 + (∑ i, ∑ i_1, ∑ o, (fderiv ℝ (χ o) x) (axis i i_1) ^ 2) * ψ x ^ 2) / 2 = …
  ring

/-- Inequalities that hold after each outcome combine into one that holds beforehand. -/
theorem formNonneg (h : IsMeasurement χ) {V : O → Config d N → ℝ} {S : Set (Config d N)}
    (each : ∀ o, FormNonneg {x ∈ S | χ o x ≠ 0} (V o)) :
    FormNonneg S fun x => ∑ o, χ o x ^ 2 * V o x + recoil χ x := by
  have int (o) := (each o).locallyIntegrable
  --> int : ∀ (o : O), LocallyIntegrable (V o) volume
  refine ⟨.add (locallyIntegrable_finsetSum _
    fun o _ => (int o).continuous_mul ((h.smooth o).continuous.pow 2))
    h.bddCont_recoil.continuous.locallyIntegrable, fun ψ hψ hS => ?_⟩
  --> ψ : Config d N → ℝ;  hψ : IsWave ψ;  hS : support ψ ⊆ S
  --> ⊢ 0 ≤ ∫ (x : Config d N), energyDensity (fun x => ∑ o, χ o x ^ 2 * V o x + recoil χ x) ψ x
  have part (o) := hψ.mul_left (h.smooth o)
  --> part : ∀ (o : O), IsWave fun x => χ o x * ψ x
  refine (Finset.sum_nonneg (s := .univ) fun o _ => (each o).nonneg (part o)
    fun x hx => ⟨hS (right_ne_zero_of_mul hx), left_ne_zero_of_mul hx⟩).trans_eq ?_
  --> ⊢ ∑ i, ∫ (x : Config d N), energyDensity (V i) (fun x => χ i x * ψ x) x = …
  rw [← integral_finsetSum _ fun o _ => (part o).integrable_energyDensity (int o)]
  --> ⊢ ∫ (a : Config d N), ∑ i, energyDensity (V i) (fun x => χ i x * ψ x) a = …
  congr 1 with x
  --> x : Config d N  ⊢ ∑ i, energyDensity (V i) (fun x => χ i x * ψ x) x = …
  simp only [energyDensity, Finset.sum_add_distrib, h.sum_gradSq_mul hψ.smooth, mul_pow,
    mul_left_comm (V _ x)]
  --> ⊢ gradSq ψ x / 2 + ψ x ^ 2 * recoil χ x + ∑ x_1, χ x_1 x ^ 2 * (V x_1 x * ψ x ^ 2) = gradSq ψ x / 2 + (∑ o, χ o x ^ 2 * V o x + recoil χ x) * ψ x ^ 2
  simp only [← mul_assoc, ← Finset.sum_mul]
  --> ⊢ … + (∑ i, χ i x ^ 2 * V i x) * ψ x ^ 2 = …
  ring

/-! ## Combining measurements -/

theorem recoil_andThen (h : ∀ o, IsSmooth (χ o)) {η : O → O' → Config d N → ℝ}
    (hη : ∀ o, IsMeasurement (η o)) :
    recoil (fun (p : O × O') x => η p.1 p.2 x * χ p.1 x) =
      fun x => recoil χ x + ∑ o, χ o x ^ 2 * recoil (η o) x := by
  ext x
  --> x : Config d N
  --> ⊢ recoil (fun p x => η p.1 p.2 x * χ p.1 x) x = recoil χ x + ∑ o, χ o x ^ 2 * recoil (η o) x
  rw [recoil, recoil, Fintype.sum_prod_type]
  --> ⊢ ∑ x_1, ∑ y, gradSq (fun x => η (x_1, y).1 (x_1, y).2 x * χ (x_1, y).1 x) x / 2 = ∑ o, gradSq (χ o) x / 2 + ∑ o, χ o x ^ 2 * recoil (η o) x
  simp only [(hη _).sum_gradSq_mul (h _), Finset.sum_add_distrib]

/-- A measurement, followed by another that depends on its outcome. -/
theorem andThen (h : IsMeasurement χ) {η : O → O' → Config d N → ℝ}
    (hη : ∀ o, IsMeasurement (η o)) :
    IsMeasurement fun (p : O × O') x => η p.1 p.2 x * χ p.1 x where
  smooth _ := ((hη _).smooth _).mul (h.smooth _)
  sum_sq x := by simp [Fintype.sum_prod_type, mul_pow, ← Finset.sum_mul, (hη _).sum_sq, h.sum_sq]
  bddCont_recoil := recoil_andThen h.smooth hη ▸
    h.bddCont_recoil.add (.sum _ fun o => ((h.bddCont o).pow 2).mul (hη o).bddCont_recoil)

theorem recoil_prod (h : IsMeasurement χ) {η : O' → Config d N → ℝ} (hη : IsMeasurement η)
    (x : Config d N) :
    recoil (fun (p : O × O') x => η p.2 x * χ p.1 x) x = recoil χ x + recoil η x := by
  simp [recoil_andThen h.smooth fun _ => hη, ← Finset.sum_mul, h.sum_sq]

theorem sum_sq_pi {χ : Fin L → O → Config d N → ℝ} (h : ∀ i, IsMeasurement (χ i)) (x : Config d N) :
    ∑ o : Fin L → O, (∏ i, χ i (o i) x) ^ 2 = 1 := by
  simp [← Finset.prod_pow, ← Fintype.prod_sum fun i o => χ i o x ^ 2, (h _).sum_sq]

/-- The recoils of several measurements add up. -/
theorem recoil_pi {χ : Fin L → O → Config d N → ℝ} (h : ∀ i, IsMeasurement (χ i)) :
    recoil (fun (o : Fin L → O) x => ∏ i, χ i (o i) x) = fun x => ∑ i, recoil (χ i) x := by
  induction L with
  --> χ : Fin 0 → O → Config d N → ℝ;  h : ∀ (i : Fin 0), IsMeasurement (χ i)
  | zero => simp [recoil_const]
  | succ L ih =>
    --> ih : ∀ {χ : Fin L → O → Config d N → ℝ}, (∀ (i : Fin L), IsMeasurement (χ i)) → (recoil fun o x => ∏ i, χ i (o i) x) = fun x => ∑ i, recoil (χ i) x
    --> χ : Fin (L + 1) → O → Config d N → ℝ;  h : ∀ (i : Fin (L + 1)), IsMeasurement (χ i)
    ext x
    --> x : Config d N  ⊢ recoil (fun o x => ∏ i, χ i (o i) x) x = ∑ i, recoil (χ i) x
    have := congrFun (recoil_andThen (fun o : Fin L → O =>
      contDiff_prod (t := .univ) fun (i : Fin L) _ => (h i.succ).smooth (o i)) fun _ => h 0) x
    --> this : recoil (fun p x => χ 0 p.2 x * ∏ i, χ i.succ (p.1 i) x) x = recoil (fun o y => ∏ i, χ i.succ (o i) y) x + ∑ o, (∏ i, χ i.succ (o i) x) ^ 2 * recoil (χ 0) x
    rw [ih fun i => h i.succ, ← Finset.sum_mul, sum_sq_pi fun i => h i.succ, one_mul] at this
    --> this : … = (fun x => ∑ i, recoil (χ i.succ) x) x + recoil (χ 0) x
    rw [Fin.sum_univ_succ, add_comm (recoil (χ 0) x), ← this, recoil,
      ← ((Equiv.prodComm ..).trans (Fin.consEquiv fun _ => O)).sum_comp]
    --> ⊢ ∑ i, gradSq (fun x => ∏ i_1, χ i_1 (((Equiv.prodComm (Fin L → O) O).trans (Fin.consEquiv fun x => O)) i i_1) x) x / 2 = recoil (fun p x => χ 0 p.2 x * ∏ i, χ i.succ (p.1 i) x) x
    simp [recoil, Fin.prod_univ_succ]

/-- Several measurements at once. -/
theorem pi {χ : Fin L → O → Config d N → ℝ} (h : ∀ i, IsMeasurement (χ i)) :
    IsMeasurement fun (o : Fin L → O) x => ∏ i, χ i (o i) x :=
  ⟨fun _ => contDiff_prod fun i _ => (h i).smooth _, sum_sq_pi h,
    recoil_pi h ▸ .sum _ fun i => (h i).bddCont_recoil⟩

theorem recoil_comp (h : IsMeasurement χ) {g : Fin N → Fin M} (hg : Injective g) (t : Config d M) :
    recoil (fun o x => χ o ((x + t) ∘ g)) = fun x => recoil χ ((x + t) ∘ g) :=
  funext fun x => Finset.sum_congr rfl fun o _ => by
    --> ⊢ gradSq ((fun o x => χ o ((x + t) ∘ g)) o) x / 2 = gradSq (χ o) ((x + t) ∘ g) / 2
    rw [gradSq_translate fun x => χ o (x ∘ g), gradSq_comp_select (h.smooth o) hg]

/-- A measurement of some of the particles, from any origins. -/
theorem comp (h : IsMeasurement χ) {g : Fin N → Fin M} (hg : Injective g) (t : Config d M) :
    IsMeasurement fun o x => χ o ((x + t) ∘ g) :=
  ⟨fun o => (h.smooth o).comp ((select g).contDiff.comp (contDiff_id.add contDiff_const)),
    fun _ => h.sum_sq _, h.recoil_comp hg t ▸ h.bddCont_recoil.comp (by fun_prop)⟩

end IsMeasurement

/-- Given the positions, the outcomes of several measurements are independent. So the mean of a
quadratic function of their indicators is nearly its value at their probabilities. -/
theorem sum_mul_quadratic_le {χ : Fin L → O → Config d N → ℝ} (h : ∀ i, IsMeasurement (χ i))
    (A : Set O) (x : Config d N) {F : (Fin L → ℝ) → ℝ} (a : Fin L → Fin L → ℝ) (b : Fin L → ℝ)
    (c : ℝ) (hF : ∀ κ, F κ = ∑ i, ∑ j, κ i * κ j * a i j + ∑ i, κ i * b i + c)
    (ha : ∀ i, 0 ≤ a i i) :
    ∑ o : Fin L → O, (∏ i, χ i (o i) x) ^ 2 * F ((o ⁻¹' A).indicator 1) ≤
      F (fun i => chance (χ i) A x) + ∑ i, a i i := by
  classical
  set p := fun o : Fin L → O => (∏ i, χ i (o i) x) ^ 2
  set k : (Fin L → O) → Fin L → ℝ := fun o => (o ⁻¹' A).indicator 1
  set κ := fun i => chance (χ i) A x
  --> ⊢ ∑ o, (∏ i, χ i (o i) x) ^ 2 * F ((o ⁻¹' A).indicator 1) ≤ F κ + ∑ i, a i i
  have indep (s : Finset (Fin L)) : ∑ o, p o * ∏ i ∈ s, k o i = ∏ i ∈ s, κ i := by
    simp only [p, ← Finset.prod_pow, ← Fintype.prod_ite_mem s, ← Finset.prod_mul_distrib]
    --> ⊢ (∑ x_1, ∏ x_2, χ x_2 (x_1 x_2) x ^ 2 * if x_2 ∈ s then k x_1 x_2 else 1) = ∏ i, if i ∈ s then κ i else 1
    refine (Fintype.prod_sum fun i o =>
      χ i o x ^ 2 * if i ∈ s then A.indicator 1 o else 1).symm.trans
      (Finset.prod_congr rfl fun i _ => ?_)
    --> i : Fin L;  x✝ : i ∈ Finset.univ
    --> ⊢ (∑ j, χ i j x ^ 2 * if i ∈ s then A.indicator 1 j else 1) = if i ∈ s then κ i else 1
    split_ifs
    --> h✝ : i ∈ s  ⊢ ∑ x_1, χ i x_1 x ^ 2 * A.indicator 1 x_1 = κ i
    exacts [rfl, by simp [(h i).sum_sq]]
  have one (i) : ∑ o, p o * k o i = κ i := by simpa using indep {i}
  -- Only on the diagonal does the mean of a product differ from the product of the means.
  have two (i j) : (∑ o, p o * k o i * k o j) * a i j ≤
      κ i * κ j * a i j + if i = j then a i i else 0 := by
    rcases eq_or_ne i j with rfl | ne
    --> ⊢ (∑ o, p o * k o i * k o i) * a i i ≤ κ i * κ i * a i i + if i = i then a i i else 0
    · have idem (o) : k o i * k o i = k o i := by simp +contextual [k, indicator]
      simp only [mul_assoc (p _), idem, one, ite_true]
      --> ⊢ κ i * a i i ≤ κ i * κ i * a i i + a i i
      nlinarith [(h i).chance_le_one A x, mul_nonneg (mul_self_nonneg (κ i)) (ha i), ha i]
    --> ne : i ≠ j
    · simp [mul_assoc (p _), ← Finset.prod_pair ne, indep, ne, -Finset.prod_insert]
  change ∑ o, p o * F (k o) ≤ _
  --> ⊢ ∑ o, p o * F (k o) ≤ F κ + ∑ i, a i i
  simp only [hF, mul_add, Finset.sum_add_distrib, Finset.mul_sum, Finset.sum_comm (γ := Fin L → O),
    ← mul_assoc, ← Finset.sum_mul, one]
  --> ⊢ ∑ x, ∑ x_1, (∑ i, p i * k i x * k i x_1) * a x x_1 + ∑ x, κ x * b x + (∑ i, p i) * c ≤ ∑ i, ∑ j, κ i * κ j * a i j + ∑ i, κ i * b i + c + ∑ i, a i i
  grw [two, show ∑ o, p o = 1 from IsMeasurement.sum_sq_pi h x]
  --> ⊢ ∑ x, ∑ x_1, (κ x * κ x_1 * a x x_1 + if x = x_1 then a x x else 0) + ∑ x, κ x * b x + 1 * c ≤ …
  simp only [Finset.sum_add_distrib, Fintype.sum_ite_eq]
  --> ⊢ ∑ x, ∑ x_1, κ x * κ x_1 * a x x_1 + ∑ x, a x x + ∑ x, κ x * b x + 1 * c ≤ ∑ x, ∑ x_1, κ x * κ x_1 * a x x_1 + ∑ i, κ i * b i + c + ∑ x, a x x
  linarith

end Jellium.Crystal

end Crystal.Measurement

section Crystal.Singular

/-! # The Coulomb singularity is harmless on average

`1 / r` is a bounded continuous function, plus a function with an arbitrarily small integral. So its
mean over a distribution of bounded density is finite, and depends continuously on any parameter. -/

open MeasureTheory Set Filter Topology ProbabilityTheory
open scoped NNReal

namespace Jellium.Crystal

variable {d N : ℕ} {Ω : Type*} [MeasurableSpace Ω] {P : Measure Ω} {Y Z : Ω → Point d} {α β ε : ℝ}

theorem coulombKernel_nonneg (r : Point d) : 0 ≤ coulombKernel r := one_div_nonneg.2 (norm_nonneg r)

theorem coulombKernel_neg (r : Point d) : coulombKernel (-r) = coulombKernel r := by
  simp [coulombKernel]

/-- Division by zero gives zero, so sums over pairs may include a particle's pair with itself. -/
@[simp] theorem coulombKernel_zero : coulombKernel (0 : Point d) = 0 := by simp [coulombKernel]

@[fun_prop] theorem measurable_coulombKernel : Measurable (coulombKernel (d := d)) :=
  measurable_const.div measurable_norm

theorem ewaldLong_le (hα : 0 ≤ α) (r : Point d) : ewaldLong α r ≤ 2 / √Real.pi * α := by
  conv_rhs => rw [← sub_zero α, ← coulombBand_Ioc_zero (d := d) hα]
  --> ⊢ ewaldLong α r ≤ coulombBand (Ioc 0 α) 0
  refine mul_le_mul_of_nonneg_left (integral_mono (Continuous.integrableOn_Ioc (by fun_prop))
    (Continuous.integrableOn_Ioc (by fun_prop)) fun t => ?_) (by positivity)
  --> t : ℝ  ⊢ Real.exp (-t ^ 2 * ‖r‖ ^ 2) ≤ Real.exp (-t ^ 2 * ‖0‖ ^ 2)
  simp [mul_nonneg, sq_nonneg]

theorem bddCont_ewaldLong (hα : 0 ≤ α) : BddCont (ewaldLong (d := d) α) :=
  ⟨(hasSpectrum_coulombBand le_rfl α).continuous, _,
    fun r => (Real.norm_of_nonneg (coulombBand_nonneg ..)).trans_le (ewaldLong_le hα r)⟩

/-- The random vector `Y` has a bounded probability density. -/
structure HasBoundedDensity (P : Measure Ω) (Y : Ω → Point d) : Prop where
  measurable : Measurable Y
  map_le : ∃ C : ℝ≥0, P.map Y ≤ C • volume

theorem hasBoundedDensity_uniformCharge (ρ : ℝ) (S : Set (Point d)) :
    HasBoundedDensity (uniformCharge ρ S) id :=
  ⟨measurable_id, ρ.toNNReal, fun s => by
    --> ⊢ (Measure.map id (uniformCharge ρ S)) s ≤ (ρ.toNNReal • ℙ) s
    rw [Measure.map_id]
    --> ⊢ (uniformCharge ρ S) s ≤ (ρ.toNNReal • ℙ) s
    exact mul_le_mul_right (Measure.restrict_apply_le S s) (ENNReal.ofReal ρ)⟩

/-- Adding an independent vector preserves any bound on the density. -/
theorem map_indep_add_le [IsProbabilityMeasure P] {C : ℝ≥0} (hC : P.map Y ≤ C • volume)
    (hY : Measurable Y) (hZ : Measurable Z) (indep : IndepFun Z Y P) :
    P.map (Z + Y) ≤ C • volume := by
  refine Measure.le_iff.2 fun s hs => ?_
  --> s : Set (Point d);  hs : MeasurableSet s  ⊢ (Measure.map (Z + Y) P) s ≤ (C • ℙ) s
  rw [indep.map_add_eq_map_conv_map hZ hY, Measure.conv, Measure.map_apply measurable_add hs,
    Measure.prod_apply (measurable_add hs)]
  --> ⊢ ∫⁻ (x : Point d), (Measure.map Y P) (Prod.mk x ⁻¹' (fun p => p.1 + p.2) ⁻¹' s) ∂Measure.map Z P ≤ (C • ℙ) s
  exact lintegral_le_const (.of_forall fun z => (hC _).trans (measure_preimage_add _ z s).le)

/-- If the density is at most `C`, then a mean is at most `C` times an integral. -/
theorem integral_norm_le_of_map_le {C : ℝ≥0} (hC : P.map Y ≤ C • volume) (hY : Measurable Y)
    {f : Point d → ℝ} (hf : Integrable f) (r : Point d) :
    Integrable (fun ω => f (Y ω + r)) P ∧ ∫ ω, ‖f (Y ω + r)‖ ∂P ≤ C * ∫ y, ‖f y‖ := by
  have int := (hf.comp_add_right r).smul_measure_nnreal (c := C)
  --> int : Integrable (fun t => f (t + r)) (C • ℙ)
  refine ⟨(int.mono_measure hC).comp_measurable hY, ?_⟩
  --> ⊢ ∫ (ω : Ω), ‖f (Y ω + r)‖ ∂P ≤ ↑C * ∫ (y : Point d), ‖f y‖
  grw [← integral_map hY.aemeasurable (int.mono_measure hC).norm.1,
    integral_mono_measure hC (.of_forall fun _ => norm_nonneg _) int.norm,
    integral_smul_nnreal_measure, NNReal.smul_def, smul_eq_mul, integral_add_right_eq_self (‖f ·‖)]

namespace HasBoundedDensity

/-- Independent noise of bounded density gives any random vector a bounded density. -/
theorem indep_add [IsProbabilityMeasure P] (h : HasBoundedDensity P Y) (hZ : Measurable Z)
    (indep : IndepFun Z Y P) : HasBoundedDensity P fun ω => Z ω + Y ω :=
  ⟨hZ.add h.measurable, h.map_le.imp fun _ hC => map_indep_add_le hC h.measurable hZ indep⟩

theorem const_add [IsProbabilityMeasure P] (h : HasBoundedDensity P Y) (r : Point d) :
    HasBoundedDensity P fun ω => r + Y ω :=
  h.indep_add measurable_const (indepFun_const_left r Y)

/-- In the mean, `1 / r` is close to one bounded continuous function, however we translate `Y`. -/
theorem exists_approx (h : HasBoundedDensity P Y) (hd : 2 ≤ d) (hε : 0 < ε) :
    ∃ v, BddCont v ∧ ∀ r, Integrable (fun ω => coulombKernel (Y ω + r) - v (Y ω + r)) P ∧
      ∫ ω, ‖coulombKernel (Y ω + r) - v (Y ω + r)‖ ∂P ≤ ε := by
  have : NeZero d := ⟨by omega⟩
  obtain ⟨hY, C, hC⟩ := h
  --> hY : Measurable Y;  C : ℝ≥0;  hC : Measure.map Y P ≤ C • ℙ
  obtain ⟨δ, hδ, small⟩ := exists_pos_mul_lt hε C
  --> δ : ℝ;  hδ : 0 < δ;  small : ↑C * δ < ε
  have short : Integrable fun r : Point d => coulombKernel r - ewaldLong 1 r :=
    (integrable_ewaldShort hd one_pos).congr <| (Measure.ae_ne _ 0).mono fun r hr =>
      eq_sub_of_add_eq' (coulombKernel_eq_ewald zero_le_one hr).symm
  obtain ⟨g, close, hg⟩ := short.exists_boundedContinuous_integral_sub_le hδ
  --> g : BoundedContinuousFunction (Point d) ℝ
  --> close : ∫ (x : Point d), ‖coulombKernel x - ewaldLong 1 x - g x‖ ≤ δ;  hg : Integrable ⇑g ℙ
  refine ⟨_, (bddCont_ewaldLong zero_le_one).add ⟨g.continuous, _, g.norm_coe_le_norm⟩, fun r => ?_⟩
  --> r : Point d
  --> ⊢ Integrable (fun ω => coulombKernel (Y ω + r) - (ewaldLong 1 (Y ω + r) + g (Y ω + r))) P ∧ ∫ (ω : Ω), ‖coulombKernel (Y ω + r) - (ewaldLong 1 (Y ω + r) + g (Y ω + r))‖ ∂P ≤ ε
  simp only [← sub_sub]
  --> ⊢ Integrable (fun ω => coulombKernel (Y ω + r) - ewaldLong 1 (Y ω + r) - g (Y ω + r)) P ∧ ∫ (ω : Ω), ‖coulombKernel (Y ω + r) - ewaldLong 1 (Y ω + r) - g (Y ω + r)‖ ∂P ≤ ε
  exact (integral_norm_le_of_map_le hC hY (short.sub' hg) r).imp_right fun le => by
    --> le : ∫ (ω : Ω), ‖coulombKernel (Y ω + r) - ewaldLong 1 (Y ω + r) - g (Y ω + r)‖ ∂P ≤ ↑C * ∫ (y : Point d), ‖coulombKernel y - ewaldLong 1 y - g y‖
    --> ⊢ ∫ (ω : Ω), ‖coulombKernel (Y ω + r) - ewaldLong 1 (Y ω + r) - g (Y ω + r)‖ ∂P ≤ ε
    grw [le, close, small]

variable [IsFiniteMeasure P]

theorem integrable (h : HasBoundedDensity P Y) (hd : 2 ≤ d) (r : Point d) :
    Integrable (fun ω => coulombKernel (Y ω + r)) P := by
  obtain ⟨v, hv, close⟩ := h.exists_approx hd one_pos
  --> v : Point d → ℝ;  hv : BddCont v
  --> close : ∀ (r : Point d), Integrable (fun ω => coulombKernel (Y ω + r) - v (Y ω + r)) P ∧ ∫ (ω : Ω), ‖coulombKernel (Y ω + r) - v (Y ω + r)‖ ∂P ≤ 1
  simpa using (close r).1.fun_add (hv.integrable (h.measurable.add_const r))

/-- The mean of `1 / r` with a weight `c` depends continuously on a parameter `t`. -/
theorem bddCont_mean (h : HasBoundedDensity P Y) (hd : 2 ≤ d) {E : Type*} [MetricSpace E]
    {c : E → Ω → ℝ} {r : E → Point d} (hr : Continuous r) (cont : ∀ ω, Continuous (c · ω))
    (meas : ∀ t, Measurable (c t)) {B : ℝ} (le : ∀ t ω, ‖c t ω‖ ≤ B) :
    BddCont fun t => ∫ ω, c t ω * coulombKernel (Y ω + r t) ∂P := by
  have weighted {f : Ω → ℝ} (hf : Integrable f P) (t) :=
    hf.bdd_mul (meas t).aestronglyMeasurable (.of_forall (le t))
  -- It is a uniform limit of such means of bounded continuous functions.
  --> weighted : ∀ {f : Ω → ℝ}, Integrable f P → ∀ (t : E), Integrable (fun x => c t x * f x) P
  have approx {ε} (hε : 0 < ε) :
      ∃ F, BddCont F ∧ ∀ t, ‖∫ ω, c t ω * coulombKernel (Y ω + r t) ∂P - F t‖ ≤ ε := by
    obtain ⟨δ, hδ, small⟩ := exists_pos_mul_lt hε |B|
    --> δ : ℝ;  hδ : 0 < δ;  small : |B| * δ < ε
    obtain ⟨v, hv, close⟩ := h.exists_approx hd hδ
    --> v : Point d → ℝ;  hv : BddCont v
    --> close : ∀ (r : Point d), Integrable (fun ω => coulombKernel (Y ω + r) - v (Y ω + r)) P ∧ ∫ (ω : Ω), ‖coulombKernel (Y ω + r) - v (Y ω + r)‖ ∂P ≤ δ
    have int (t) := weighted (hv.integrable (h.measurable.add_const (r t))) t
    --> int : ∀ (t : E), Integrable (fun x => c t x * v (Y x + r t)) P
    obtain ⟨hv, C, hC⟩ := hv
    --> hv : Continuous v;  C : ℝ;  hC : ∀ (x : Point d), ‖v x‖ ≤ C
    have bound (t) := ae_of_all P fun ω => norm_mul_le_of_le (le t ω) (hC (Y ω + r t))
    --> bound : ∀ (t : E), ∀ᵐ (a : Ω) ∂P, ‖c t a * v (Y a + r t)‖ ≤ B * C
    refine ⟨_, ⟨continuous_of_dominated (fun t => (int t).1) bound (integrable_const _)
      (.of_forall fun ω => by fun_prop), _, fun t => norm_integral_le_of_norm_le_const (bound t)⟩,
      fun t => ?_⟩
    --> t : E  ⊢ ‖∫ (ω : Ω), c t ω * coulombKernel (Y ω + r t) ∂P - ∫ (a : Ω), c t a * v (Y a + r t) ∂P‖ ≤ ε
    grw [← integral_sub (weighted (h.integrable hd _) t) (int t), ← small, ← (close (r t)).2,
      ← integral_const_mul]
    --> ⊢ ‖∫ (a : Ω), c t a * coulombKernel (Y a + r t) - c t a * v (Y a + r t) ∂P‖ ≤ ∫ (a : Ω), |B| * ‖coulombKernel (Y a + r t) - v (Y a + r t)‖ ∂P
    refine norm_integral_le_of_norm_le ((close _).1.norm.const_mul _) (.of_forall fun ω => ?_)
    --> ω : Ω
    --> ⊢ ‖c t ω * coulombKernel (Y ω + r t) - c t ω * v (Y ω + r t)‖ ≤ |B| * ‖coulombKernel (Y ω + r t) - v (Y ω + r t)‖
    grw [← mul_sub, norm_mul, le, ← le_abs_self]
  refine ⟨continuous_of_uniform_approx_of_continuous fun U hU => ?_, ?_⟩
  --> U : Set (ℝ × ℝ);  hU : U ∈ uniformity ℝ
  --> ⊢ ∃ F, Continuous[PseudoMetricSpace.toUniformSpace.toTopologicalSpace, _] F ∧ ∀ (y : E), (∫ (ω : Ω), c y ω * coulombKernel (Y ω + r y) ∂P, F y) ∈ U
  · obtain ⟨ε, hε, sub⟩ := Metric.uniformity_basis_dist_le.mem_iff.1 hU
    --> ε : ℝ;  hε : 0 < ε;  sub : {p | dist p.1 p.2 ≤ ε} ⊆ U
    obtain ⟨F, hF, close⟩ := approx hε
    --> F : E → ℝ;  hF : BddCont F
    --> close : ∀ (t : E), ‖∫ (ω : Ω), c t ω * coulombKernel (Y ω + r t) ∂P - F t‖ ≤ ε
    exact ⟨F, hF.continuous, fun t => sub (close t)⟩
  --> ⊢ ∃ C, ∀ (x : E), ‖∫ (ω : Ω), c x ω * coulombKernel (Y ω + r x) ∂P‖ ≤ C
  · obtain ⟨F, ⟨-, C, hC⟩, close⟩ := approx one_pos
    --> F : E → ℝ;  close : ∀ (t : E), ‖∫ (ω : Ω), c t ω * coulombKernel (Y ω + r t) ∂P - F t‖ ≤ 1;  C : ℝ
    --> hC : ∀ (x : E), ‖F x‖ ≤ C
    exact ⟨1 + C, fun t => by simpa using norm_add_le_of_le (close t) (hC t)⟩

theorem bddCont_chargePotential {ν : Measure (Point d)} [IsFiniteMeasure ν]
    (h : HasBoundedDensity ν id) (hd : 2 ≤ d) : BddCont (chargePotential coulombKernel ν) := by
  change BddCont fun r => ∫ y, coulombKernel (r - y) ∂ν
  simpa [coulombKernel, ← sub_eq_add_neg, norm_sub_rev] using h.bddCont_mean hd (c := fun _ _ => 1)
    continuous_neg (fun _ => continuous_const) (fun _ => measurable_const) fun _ _ => le_rfl

end HasBoundedDensity

theorem locallyIntegrable_pair (hd : 2 ≤ d) (i j : Fin N) :
    LocallyIntegrable fun x : Config d N => coulombKernel (x i - x j) := by
  rcases eq_or_ne i j with rfl | ne
  --> ⊢ LocallyIntegrable (fun x => coulombKernel (x i - x i)) ℙ
  · simpa using locallyIntegrable_const (0 : ℝ)
  --> ne : i ≠ j
  · exact locallyIntegrable_comp_pair (locallyIntegrable_coulombKernel hd) ne

/-- A bounded multiple of a pair's repulsion has a continuous mean. -/
theorem hasContinuousMean_pair [IsFiniteMeasure P] (hd : 2 ≤ d) {X : Ω → Config d N}
    (hX : Measurable X) (density : Pairwise fun i j => HasBoundedDensity P fun ω => X ω i - X ω j)
    {c : Config d N → ℝ} (hc : BddCont c) (pos : ∀ x, 0 ≤ c x) (i j : Fin N) :
    HasContinuousMean P X fun x => c x * coulombKernel (x i - x j) := by
  rcases eq_or_ne i j with rfl | ne
  --> ⊢ HasContinuousMean P X fun x => c x * coulombKernel (x i - x i)
  · simpa using (BddCont.const 0).hasContinuousMean hX
  --> ne : i ≠ j
  have := hc.continuous
  --> this : Continuous c
  refine ⟨by fun_prop, ⟨0, fun x => mul_nonneg (pos x) (coulombKernel_nonneg _)⟩, fun t => ?_, ?_⟩
  --> t : Config d N  ⊢ Integrable (fun ω => c (X ω + t) * coulombKernel ((X ω + t) i - (X ω + t) j)) P
  all_goals simp only [Pi.add_apply, add_sub_add_comm]
  --> ⊢ Integrable (fun ω => c (X ω + t) * coulombKernel (X ω i - X ω j + (t i - t j))) P
  · exact ((density ne).integrable hd _).mul_of_top_right (hc.memLp (hX.add_const t) ⊤)
  --> ⊢ Continuous fun t => ∫ (ω : Ω), c (X ω + t) * coulombKernel (X ω i - X ω j + (t i - t j)) ∂P
  · exact ((density ne).bddCont_mean hd (by fun_prop) (by fun_prop) (by fun_prop)
      fun _ _ => hc.bounded.choose_spec _).continuous

end Jellium.Crystal

end Crystal.Singular

section Crystal.Deletion

/-! # From labelled particles to electrons, by measuring and discarding

Take a few more labelled particles than there are to be electrons. Make a measurement for each,
whose outcome decides whether to keep it, in such a way that the outcomes tell all the kept
particles apart. These can then be antisymmetrised for free. If they are too few, we fill up with
discarded particles, which we send far away. If they are too many, we give up; but that is rare, as
measured by the variance of their number, and the stability of jellium limits the damage.

On average, each particle then acts with a fractional charge: its probability of being kept. -/

open MeasureTheory Set Function
open scoped Finset

namespace Jellium.Crystal

variable {d N L M : ℕ} {ν : Measure (Point d)} {E C m ε : ℝ}

/-- The energy of the positive charge `ν` and of negative charges `κ` at `x`. -/
noncomputable def weightedEnergy (ν : Measure (Point d)) (κ : Fin N → ℝ) (x : Config d N) : ℝ :=
  (∑ i, ∑ j, κ i * κ j * coulombKernel (x i - x j)) / 2 -
    ∑ i, κ i * chargePotential coulombKernel ν (x i) + mutualEnergy coulombKernel ν ν / 2

theorem weightedEnergy_one : weightedEnergy (N := N) ν 1 = jelliumEnergy coulombKernel ν := by
  ext x
  --> x : Config d N  ⊢ weightedEnergy ν 1 x = jelliumEnergy coulombKernel ν x
  simp [weightedEnergy, jelliumEnergy, sum_sum_eq_pairEnergy coulombKernel_neg]

/-- Particles without charge can be left out. -/
theorem weightedEnergy_comp {g : Fin N → Fin L} (hg : Injective g) {κ : Fin L → ℝ}
    (h : support κ ⊆ range g) (x : Config d L) :
    weightedEnergy ν (κ ∘ g) (x ∘ g) = weightedEnergy ν κ x := by
  have (f : Fin L → ℝ) : ∑ j, κ j * f j = ∑ i, κ (g i) * f (g i) :=
    (Fintype.sum_of_injective g hg _ _ (fun j hj => by simp [support_subset_iff'.1 h j hj])
      fun _ => rfl).symm
  simp only [weightedEnergy, mul_assoc, ← Finset.mul_sum, this, comp_apply]

/-- The charge `ν` has a bounded continuous potential, and binds each electron by at most `C`. -/
structure IsBackground (ν : Measure (Point d)) (C : ℝ) : Prop where
  two_le : 2 ≤ d
  bddCont : BddCont (chargePotential coulombKernel ν)
  nonneg : 0 ≤ C
  stable {N : ℕ} (x : Config d N) : Injective x → -(C * N) ≤ jelliumEnergy coulombKernel ν x

theorem IsBackground.locallyIntegrable (hν : IsBackground ν C)
    {κ : Config d M → Fin L → ℝ} (hκ : Continuous κ) (g : Fin L → Fin M) :
    LocallyIntegrable fun x => weightedEnergy ν (κ x) (x ∘ g) := by
  have := hν.bddCont.continuous
  --> this : Continuous (chargePotential coulombKernel ν)
  refine .add (.sub (.mul_continuous continuous_const ?_) (Continuous.locallyIntegrable ?_))
    (locallyIntegrable_const _)
  --> ⊢ LocallyIntegrable (fun x => ∑ i, ∑ j, κ x i * κ x j * coulombKernel ((x ∘ g) i - (x ∘ g) j)) volume
  · exact locallyIntegrable_finsetSum _ fun i _ => locallyIntegrable_finsetSum _ fun j _ =>
      (locallyIntegrable_pair hν.two_le (g i) (g j)).continuous_mul (by fun_prop)
  --> ⊢ Continuous fun x => ∑ i, κ x i * chargePotential coulombKernel ν ((x ∘ g) i)
  · fun_prop

theorem IsBackground.locallyIntegrable_sub (hν : IsBackground ν C)
    (κ : Fin L → ℝ) (g : Fin L → Fin M) (E : ℝ) :
    LocallyIntegrable fun x : Config d M => weightedEnergy ν κ (x ∘ g) - E :=
  (hν.locallyIntegrable continuous_const g).sub (locallyIntegrable_const E)

/-- Stability holds for any subset of the particles. -/
theorem IsBackground.le_weightedEnergy (hν : IsBackground ν C) (K : Set (Fin L)) {x : Config d L}
    (hx : Injective x) : -(C * L) ≤ weightedEnergy ν (K.indicator 1) x := by
  obtain ⟨N, g, rfl⟩ := K.toFinite.fin_embedding
  --> N : ℕ;  g : Fin N ↪ Fin L  ⊢ -(C * ↑L) ≤ weightedEnergy ν ((range ⇑g).indicator 1) x
  have := hν.nonneg
  --> this : 0 ≤ C
  grw [← weightedEnergy_comp g.injective support_indicator_subset, indicator_range_comp,
    Pi.one_comp, weightedEnergy_one, ← hν.stable _ (hx.comp g.injective), ← Fin.le_of_embedding g]

/-! ## Too few particles -/

/-- A translation that takes the particles outside `K` far away, also from one another. -/
theorem exists_far_translation [NeZero d] (K : Set (Fin N)) (D : ℝ) :
    ∃ t : Config d N, (∀ i ∈ K, t i = 0) ∧ ∀ i j, i ≠ j → ‖t i - t j‖ < D → i ∈ K ∧ j ∈ K := by
  classical
  obtain ⟨r, hr⟩ := exists_norm_eq (Point d) (abs_nonneg D)
  --> r : Point d;  hr : ‖r‖ = |D|
  let n (i : Fin N) : ℤ := if i ∈ K then 0 else i + 1
  refine ⟨fun i => n i • r, fun i hi => by simp [n, hi], fun i j ne near => by_contra fun h => ?_⟩
  --> i j : Fin N;  ne : i ≠ j;  near : ‖(fun i => n i • r) i - (fun i => n i • r) j‖ < D
  --> h : ¬(i ∈ K ∧ j ∈ K)  ⊢ False
  have : 1 ≤ |n i - n j| := Int.one_le_abs (by grind)
  rw [← sub_smul, norm_zsmul ℝ, hr, Real.norm_eq_abs] at near
  --> near : |↑(n i - n j)| * |D| < D
  exact near.not_ge ((le_abs_self D).trans (le_mul_of_one_le_left (abs_nonneg D) (mod_cast this)))

/-- Electrons can be sent to infinity, so a bound for all of them holds for those in `K`. -/
theorem FermiNonneg.formNonneg_subset {spin : Fin N → ZMod 2} {K : Set (Fin N)}
    {S : Set (Config d N)} (h : FermiNonneg (N := N) (weightedEnergy ν 1 · - E))
    (hν : IsBackground ν C) (hS : NoExchange spin K S) :
    FormNonneg S (weightedEnergy ν (K.indicator 1) · - E) := by
  have : NeZero d := ⟨by have := hν.two_le; /-> this : 2 ≤ d  ⊢ d ≠ 0 -/ omega⟩
  have int (κ : Fin N → ℝ) := hν.locallyIntegrable_sub κ id E
  --> int : ∀ (κ : Fin N → ℝ), LocallyIntegrable (fun x => weightedEnergy ν κ (x ∘ id) - E) volume
  refine .of_approx (int _) fun R ε hε => ?_
  --> R ε : ℝ;  hε : ε > 0
  --> ⊢ FormNonneg {x | x ∈ S ∧ ‖x‖ ≤ R} fun x => weightedEnergy ν (K.indicator 1) x - E + ε
  obtain ⟨δ, hδ, small⟩ := exists_pos_mul_lt hε (N * N / 2)
  --> δ : ℝ;  hδ : 0 < δ;  small : ↑N * ↑N / 2 * δ < ε
  obtain ⟨t, stay, far⟩ := exists_far_translation (d := d) K (δ⁻¹ + (R + R))
  -- After the translation, only particles of `K` come within `δ⁻¹` of one another.
  --> t : Config d N;  stay : ∀ i ∈ K, t i = 0
  --> far : ∀ (i j : Fin N), i ≠ j → ‖t i - t j‖ < δ⁻¹ + (R + R) → i ∈ K ∧ j ∈ K
  have kept {x y : Config d N} (hx : ‖x‖ ≤ R) (hy : ‖y‖ ≤ R) {i j} (ne : i ≠ j)
      (near : ‖(x + t) i - (y + t) j‖ < δ⁻¹) : i ∈ K ∧ j ∈ K := far i j ne <| by
    --> x y : Config d N;  hx : ‖x‖ ≤ R;  hy : ‖y‖ ≤ R;  i j : Fin N;  ne : i ≠ j
    --> near : ‖(x + t) i - (y + t) j‖ < δ⁻¹  ⊢ ‖t i - t j‖ < δ⁻¹ + (R + R)
    rw [show t i - t j = (x + t) i - (y + t) j - (x i - y j) by simp only [Pi.add_apply]; /-> ⊢ t i - t j = x i + t i - (y j + t j) - (x i - y j) -/ abel]
    --> ⊢ ‖(x + t) i - (y + t) j - (x i - y j)‖ < δ⁻¹ + (R + R)
    exact (norm_sub_le ..).trans_lt (add_lt_add_of_lt_of_le near (norm_sub_le_of_le
      ((norm_le_pi_norm x i).trans hx) ((norm_le_pi_norm y j).trans hy)))
  have apart : NoExchange spin univ ((· + t) '' {x ∈ S | ‖x‖ ≤ R}) := by
    rintro _ ⟨x, hx, rfl⟩ _ ⟨y, hy, rfl⟩ σ - hσ
    --> x : Config d N;  hx : x ∈ {x | x ∈ S ∧ ‖x‖ ≤ R};  y : Config d N;  hy : y ∈ {x | x ∈ S ∧ ‖x‖ ≤ R}
    --> σ : Equiv.Perm (Fin N);  hσ : IsExchange spin ((fun x => x + t) x) ((fun x => x + t) y) σ  ⊢ σ = 1
    exact hS.translate stay _ ⟨x, hx.1, rfl⟩ _ ⟨y, hy.1, rfl⟩ σ (fun i ne =>
      (kept hx.2 hy.2 ne (by simpa only [hσ.place_eq, sub_self, norm_zero, inv_pos])).2) hσ
  have labelled := h.formNonneg (int 1)
    (fun x σ => congr($(weightedEnergy_comp (κ := 1) σ.injective (by simp) x) - E)) apart
  --> labelled : FormNonneg ((fun x => x + t) '' {x | x ∈ S ∧ ‖x‖ ≤ R}) fun x => weightedEnergy ν 1 x - E
  refine (labelled.translate t).mono ((int _).add (locallyIntegrable_const ε))
    (subset_preimage_image ..) fun x hx => ?_
  -- So the others add at most `δ` to the repulsion of each pair, and their attraction only helps.
  --> x : Config d N;  hx : x ∈ {x | x ∈ S ∧ ‖x‖ ≤ R}
  --> ⊢ weightedEnergy ν 1 (x + t) - E ≤ weightedEnergy ν (K.indicator 1) x - E + ε
  have repulsion (i j) : coulombKernel ((x + t) i - (x + t) j) ≤
      K.indicator 1 i * K.indicator 1 j * coulombKernel (x i - x j) + δ := by
    rcases eq_or_ne i j with rfl | ne
    --> ⊢ coulombKernel ((x + t) i - (x + t) i) ≤ K.indicator 1 i * K.indicator 1 i * coulombKernel (x i - x i) + δ
    · simpa using hδ.le
    --> ne : i ≠ j
    by_cases both : i ∈ K ∧ j ∈ K
    --> both : i ∈ K ∧ j ∈ K
    · simp [both, stay, hδ.le]
    --> both : ¬(i ∈ K ∧ j ∈ K)
    have := inv_le_of_inv_le₀ hδ (not_lt.1 (mt (kept hx.2 hx.2 ne) both))
    --> this : ‖(x + t) i - (x + t) j‖⁻¹ ≤ δ
    rcases not_and_or.1 both with out | out <;> simpa [out, coulombKernel]
  have attraction (i) : K.indicator 1 i * chargePotential coulombKernel ν (x i) ≤
      chargePotential coulombKernel ν ((x + t) i) := by
    by_cases hi : i ∈ K
    --> hi : i ∈ K
    · simp [hi, stay]
    --> hi : i ∉ K
    · exact le_trans (by simp [hi]) (integral_nonneg fun _ => coulombKernel_nonneg _)
  simp only [weightedEnergy, Pi.one_apply, one_mul]
  --> ⊢ (∑ x_1, ∑ x_2, coulombKernel ((x + t) x_1 - (x + t) x_2)) / 2 - ∑ x_1, chargePotential coulombKernel ν ((x + t) x_1) + mutualEnergy coulombKernel ν ν / 2 - E ≤ (∑ i, ∑ j, K.indicator 1 i * K.indicator 1 j * coulombKernel (x i - x j)) / 2 - ∑ i, K.indicator 1 i * chargePotential coulombKernel ν (x i) + mutualEnergy coulombKernel ν ν / 2 - E + ε
  grw [repulsion, attraction]
  --> ⊢ (∑ x_1, ∑ x_2, (K.indicator 1 x_1 * K.indicator 1 x_2 * coulombKernel (x x_1 - x x_2) + δ)) / 2 - … + mutualEnergy coulombKernel ν ν / 2 - E ≤ … - ∑ i, chargePotential coulombKernel ν ((x + t) i) + mutualEnergy coulombKernel ν ν / 2 - E + ε
  simp only [Finset.sum_add_distrib, Fin.sum_const, nsmul_eq_mul]
  --> ⊢ (∑ x_1, ∑ x_2, … + ↑N * (↑N * δ)) / 2 - … + mutualEnergy coulombKernel ν ν / 2 - E ≤ (∑ x_1, ∑ x_2, K.indicator 1 x_1 * K.indicator 1 x_2 * coulombKernel (x x_1 - x x_2)) / 2 - ∑ x_1, chargePotential coulombKernel ν ((x + t) x_1) + mutualEnergy coulombKernel ν ν / 2 - E + ε
  linarith

/-! ## Any number of particles -/

variable {spin : Fin L → ZMod 2}

/-- The squared deviation of the total charge from `m`. -/
def imbalance (m : ℝ) (κ : Fin L → ℝ) : ℝ := (∑ j, κ j - m) ^ 2

theorem imbalance_eq (m : ℝ) (κ : Fin L → ℝ) :
    imbalance m κ = ∑ i, ∑ j, κ i * κ j * 1 + ∑ i, κ i * -(2 * m) + m ^ 2 := by
  simp only [imbalance, ← Finset.mul_sum, ← Finset.sum_mul]
  --> ⊢ (∑ j, κ j - m) ^ 2 = ((∑ j, κ j) * ∑ j, κ j) * 1 + (∑ j, κ j) * -(2 * m) + m ^ 2
  ring

/-- The `L` labels outnumber the `N` electrons, and these outnumber `m` by so much that the price
`ε * imbalance` of keeping too many labels exceeds `D`. -/
structure HasMargin (N L : ℕ) (m ε D : ℝ) : Prop where
  nonneg : 0 ≤ ε
  enough : N ≤ L
  price (n : ℕ) : N < n → D ≤ ε * (n - m) ^ 2

/-- A bound for `N` electrons holds for any set of particles that can be told apart. -/
theorem FermiNonneg.formNonneg_kept {K : Set (Fin L)} {S : Set (Config d L)}
    (h : FermiNonneg (N := N) (weightedEnergy ν 1 · - E)) (hν : IsBackground ν C)
    (margin : HasMargin N L m ε (E + C * L)) (hS : NoExchange spin K S) :
    FormNonneg S (weightedEnergy ν (K.indicator 1) · - (E - ε * imbalance m (K.indicator 1))) := by
  have : NeZero d := ⟨by have := hν.two_le; omega⟩
  have int {N} (κ : Fin N → ℝ) := hν.locallyIntegrable_sub (M := L) κ
  --> int : ∀ {N : ℕ} (κ : Fin N → ℝ) (g : Fin N → Fin L) (E : ℝ), LocallyIntegrable (fun x => weightedEnergy ν κ (x ∘ g) - E) volume
  lift K to Finset (Fin L) using K.toFinite
  --> K : Finset (Fin L);  hS : NoExchange spin (↑K) S
  --> ⊢ FormNonneg S fun x => weightedEnergy ν ((↑K).indicator 1) x - (E - ε * imbalance m ((↑K).indicator 1))
  by_cases! few : #K ≤ N
  -- If they are too few, fill up to `N` with other particles.
  --> few : #K ≤ N
  · obtain ⟨T, sub, card⟩ := K.exists_superset_card_eq few (by simpa using margin.enough)
    --> T : Finset (Fin L);  sub : K ⊆ T;  card : #T = N
    obtain ⟨g, hg, sub⟩ : ∃ g : Fin N → Fin L, Injective g ∧ ↑K ⊆ range g :=
      ⟨_, (T.orderEmbOfFin card).injective, by simpa⟩
    refine (FormNonneg.add_spectators (fun y => h.formNonneg_subset hν (hS.slice hg y)) hg
      (int _ g _)).mono (int _ id _) le_rfl fun x _ => sub_le_sub ?_ (sub_le_self _ ?_)
    --> x : Config d L;  x✝ : x ∈ S
    --> ⊢ weightedEnergy ν ((g ⁻¹' ↑K).indicator 1) (x ∘ g) ≤ weightedEnergy ν ((↑K).indicator 1) x
    · exact (weightedEnergy_comp (κ := indicator K 1) hg (support_indicator_subset.trans sub) x).le
    --> x : Config d L;  x✝ : x ∈ S  ⊢ 0 ≤ ε * imbalance m ((↑K).indicator 1)
    · exact mul_nonneg margin.nonneg (sq_nonneg _)
  -- If they are too many, the price outweighs whatever stability allows them to gain.
  --> few : N < #K
  refine formNonneg_of_nonneg (int _ id _) (ae_injective_config.mono fun x hx => ?_)
  --> x : Config d L;  hx : Injective x
  --> ⊢ 0 ≤ weightedEnergy ν ((↑K).indicator 1) x - (E - ε * imbalance m ((↑K).indicator 1))
  simp only [imbalance, K.sum_indicator_subset _ K.subset_univ, Pi.one_apply, ← K.cast_card]
  --> ⊢ 0 ≤ weightedEnergy ν ((↑K).indicator 1) x - (E - ε * (↑(#K) - m) ^ 2)
  linarith [hν.le_weightedEnergy K hx, margin.price _ few]

/-! ## Measuring -/

/-- At the price `c` each, the particles in `Λ` need not be told apart. We call them loose. That is,
suppose that the energy of the particles in `K` is at least `E` whenever they can all be told apart.
If those in `Λ` can't, then it is still at least `E`, less `c` for each of them. -/
def Loosens (ν : Measure (Point d)) (c : ℝ) (Λ : Set (Fin L)) : Prop :=
  ∀ {K : Set (Fin L)} {E : ℝ}, (∀ (spin : _ → ZMod 2) S, NoExchange spin K S →
      FormNonneg S (weightedEnergy ν (K.indicator 1) · - E)) →
    ∀ (spin : _ → ZMod 2) S, NoExchange spin (K \ Λ) S →
      FormNonneg S (weightedEnergy ν (K.indicator 1) · - (E - c * ∑ i, Λ.indicator 1 i))

variable {O : Type*} [Fintype O] {χ : Fin L → O → Config d M → ℝ} {A Λ : Set O} {g : Fin L → Fin M}
  {c : ℝ}

/-- The recoil from a measurement, plus the price `c` of its outcomes in `Λ`. -/
noncomputable def toll (χ : O → Config d M → ℝ) (Λ : Set O) (c : ℝ) (x : Config d M) : ℝ :=
  recoil χ x + c * chance χ Λ x

theorem IsMeasurement.bddCont_toll {χ : O → Config d M → ℝ} (h : IsMeasurement χ) (Λ : Set O)
    (c : ℝ) : BddCont (toll χ Λ c) := h.bddCont_recoil.add (.mul (.const c) (h.bddCont_chance Λ))

/-- Particle `g i` is kept if the outcome of `χ i` lies in `A`, and is loose if it lies in `Λ`. The
outcomes tell the other kept particles apart. Further particles only take part in the
measurements. -/
structure TellsApart (spin : Fin L → ZMod 2) (g : Fin L → Fin M) (χ : Fin L → O → Config d M → ℝ)
    (A Λ : Set O) : Prop where
  injective : Injective g
  isMeasurement (i : Fin L) : IsMeasurement (χ i)
  noExchange (o : Fin L → O) (y : Config d M) :
    NoExchange spin (o ⁻¹' (A \ Λ)) (slice g {x | ∀ i, χ i (o i) x ≠ 0} y)

/-- A bound for electrons implies one for labelled particles with fractional charges. -/
theorem FermiNonneg.formNonneg_measured (h : FermiNonneg (N := N) (weightedEnergy ν 1 · - E))
    (hν : IsBackground ν C) (margin : HasMargin N L m ε (E + C * L))
    (loosens : ∀ o : Fin L → O, Loosens ν c (o ⁻¹' Λ)) (apart : TellsApart spin g χ A Λ) :
    FormNonneg univ fun x => weightedEnergy ν (fun i => chance (χ i) A x) (x ∘ g) +
      (∑ i, toll (χ i) Λ c x + ε * imbalance m (fun i => chance (χ i) A x) + (ε * L - E)) := by
  have hχ := apart.isMeasurement
  --> hχ : ∀ (i : Fin L), IsMeasurement (χ i)
  have hκ (i) := ((hχ i).bddCont_chance A).continuous
  --> hκ : ∀ (i : Fin L), Continuous (chance (χ i) A)
  have hr (i) := ((hχ i).bddCont_toll Λ c).continuous
  -- Each outcome has its inequality, and the IMS formula combines them.
  --> hr : ∀ (i : Fin L), Continuous (toll (χ i) Λ c)
  have each (o) := (FormNonneg.add_spectators (fun y =>
    loosens o (K := o ⁻¹' A) (fun _ _ => h.formNonneg_kept hν margin) _ _ (apart.noExchange o y))
    apart.injective (hν.locallyIntegrable_sub _ g _)).subset
    (S' := {x ∈ univ | ∏ i, χ i (o i) x ≠ 0}) (by simp [Finset.prod_eq_zero_iff])
  --> each : ∀ (o : Fin L → O), FormNonneg {x | x ∈ univ ∧ ∏ i, χ i (o i) x ≠ 0} fun x => weightedEnergy ν ((o ⁻¹' A).indicator 1) (x ∘ g) - (E - ε * imbalance m ((o ⁻¹' A).indicator 1) - c * ∑ i, (o ⁻¹' Λ).indicator 1 i)
  refine ((IsMeasurement.pi hχ).formNonneg each).mono ((hν.locallyIntegrable (by fun_prop) g).add
    (Continuous.locallyIntegrable (by unfold imbalance; fun_prop))) le_rfl fun x _ => ?_
  -- What we must average over the outcomes is at most quadratic in their indicators.
  --> x : Config d M;  x✝ : x ∈ univ
  --> ⊢ ∑ o, (∏ i, χ i (o i) x) ^ 2 * (weightedEnergy ν ((o ⁻¹' A).indicator 1) (x ∘ g) - (E - ε * imbalance m ((o ⁻¹' A).indicator 1) - c * ∑ i, (o ⁻¹' Λ).indicator 1 i)) + recoil (fun o x => ∏ i, χ i (o i) x) x ≤ …
  have energy := sum_mul_quadratic_le hχ A x (F := (weightedEnergy ν · (x ∘ g)))
    (fun i j => coulombKernel (x (g i) - x (g j)) / 2)
    (fun i => -chargePotential coulombKernel ν (x (g i))) (mutualEnergy coulombKernel ν ν / 2)
    (by simp [weightedEnergy, Finset.sum_div, mul_div_assoc, ← sub_eq_add_neg]) (by simp)
  --> energy : ∑ o, (∏ i, χ i (o i) x) ^ 2 * weightedEnergy ν ((o ⁻¹' A).indicator 1) (x ∘ g) ≤ weightedEnergy ν (fun i => chance (χ i) A x) (x ∘ g) + ∑ i, coulombKernel (x (g i) - x (g i)) / 2
  have count := sum_mul_quadratic_le hχ A x _ _ _ (imbalance_eq m) (by simp)
  --> count : ∑ o, (∏ i, χ i (o i) x) ^ 2 * imbalance m ((o ⁻¹' A).indicator 1) ≤ (imbalance m fun i => chance (χ i) A x) + ∑ i, 1
  have loose := sum_mul_quadratic_le hχ Λ x (F := fun κ => c * ∑ i, κ i) (fun _ _ => 0)
    (fun _ => c) 0 (by simp [Finset.mul_sum, mul_comm]) (by simp)
  --> loose : ∑ o, (∏ i, χ i (o i) x) ^ 2 * (c * ∑ i, (o ⁻¹' Λ).indicator 1 i) ≤ c * ∑ i, (fun i => chance (χ i) Λ x) i + ∑ i, 0
  simp only [sub_self, coulombKernel_zero, Fin.sum_const, nsmul_eq_mul] at energy count loose
  --> energy : … ≤ … + ↑L * (0 / 2);  count : … ≤ … + ↑L * 1
  --> loose : ∑ o, (∏ i, χ i (o i) x) ^ 2 * (c * ∑ i, (o ⁻¹' Λ).indicator 1 i) ≤ c * ∑ x_1, chance (χ x_1) Λ x + ↑L * 0
  simp only [IsMeasurement.recoil_pi hχ, mul_sub, Finset.sum_sub_distrib, mul_left_comm _ ε, toll,
    Finset.sum_add_distrib, ← Finset.mul_sum, ← Finset.sum_mul, IsMeasurement.sum_sq_pi hχ]
  --> ⊢ ∑ x_1, (∏ i, χ i (x_1 i) x) ^ 2 * weightedEnergy ν ((x_1 ⁻¹' A).indicator 1) (x ∘ g) - (1 * E - ε * ∑ i, (∏ i_1, χ i_1 (i i_1) x) ^ 2 * imbalance m ((i ⁻¹' A).indicator 1) - ∑ x_1, (∏ i, χ i (x_1 i) x) ^ 2 * (c * ∑ i, (x_1 ⁻¹' Λ).indicator 1 i)) + ∑ i, recoil (χ i) x ≤ … + ((∑ i, recoil (χ i) x + c * ∑ i, chance (χ i) Λ x + …) + (ε * ↑L - E))
  linarith [mul_le_mul_of_nonneg_left count margin.nonneg]

variable {Ω : Type*} [MeasurableSpace Ω] {P : Measure Ω} [IsProbabilityMeasure P]
  {X : Ω → Config d M} {T : ℝ}

/-- **The variational principle for electrons, with a trial state that has no statistics.** The
terms are its kinetic energy, the cost of the measurements, the potential energy of the kept
particles, and a penalty for the variance of their number. -/
theorem FermiNonneg.le_mean (h : FermiNonneg (N := N) (weightedEnergy ν 1 · - E))
    (hν : IsBackground ν C) (margin : HasMargin N L m ε (E + C * L))
    (loosens : ∀ o : Fin L → O, Loosens ν c (o ⁻¹' Λ)) (apart : TellsApart spin g χ A Λ)
    (hX : Measurable X) (hT : KineticLe P X T)
    (density : Pairwise fun i j => HasBoundedDensity P fun ω => X ω i - X ω j) :
    E ≤ T + ∑ i, ∫ ω, toll (χ i) Λ c (X ω) ∂P +
      ∫ ω, weightedEnergy ν (fun i => chance (χ i) A (X ω)) (X ω ∘ g) ∂P +
      ε * (∫ ω, imbalance m (fun i => chance (χ i) A (X ω)) ∂P + L) := by
  have hκ (i) := (apart.isMeasurement i).bddCont_chance A
  --> hκ : ∀ (i : Fin L), BddCont (chance (χ i) A)
  have each (i) := (apart.isMeasurement i).bddCont_toll Λ c
  --> each : ∀ (i : Fin L), BddCont (toll (χ i) Λ c)
  have pair (i j) := hasContinuousMean_pair hν.two_le hX density (((hκ i).mul (hκ j)).div_const 2)
    (fun x => div_nonneg (mul_nonneg (chance_nonneg ..) (chance_nonneg ..)) zero_le_two) (g i) (g j)
  --> pair : ∀ (i j : Fin L), HasContinuousMean P X fun x => chance (χ i) A x * chance (χ j) A x / 2 * coulombKernel (x (g i) - x (g j))
  have energy :
      HasContinuousMean P X fun x => weightedEnergy ν (fun i => chance (χ i) A x) (x ∘ g) := by
    simp only [weightedEnergy, sub_add_eq_add_sub, add_sub_assoc, Finset.sum_div,
      mul_div_right_comm _ (coulombKernel _)]
    --> ⊢ HasContinuousMean P X fun x => ∑ x_1, ∑ x_2, chance (χ x_1) A x * chance (χ x_2) A x / 2 * coulombKernel ((x ∘ g) x_1 - (x ∘ g) x_2) + (mutualEnergy coulombKernel ν ν / 2 - ∑ x_1, chance (χ x_1) A x * chargePotential coulombKernel ν ((x ∘ g) x_1))
    exact .add (.sum _ fun i => .sum _ (pair i)) (((BddCont.const _).sub <|
      .sum _ fun i => (hκ i).mul (hν.bddCont.comp (continuous_apply (g i)))).hasContinuousMean hX)
  have count : BddCont fun x => ε * imbalance m fun i => chance (χ i) A x :=
    .mul (.const ε) (.pow (.sub (.sum _ hκ) (.const m)) 2)
  have tolls := BddCont.sum .univ each
  --> tolls : BddCont fun x => ∑ i, toll (χ i) Λ c x
  have rest := (tolls.add count).add (.const (ε * L - E))
  --> rest : BddCont fun x => (∑ i, toll (χ i) Λ c x + ε * imbalance m fun i => chance (χ i) A x) + (ε * ↑L - E)
  have := (h.formNonneg_measured hν margin loosens apart).nonneg_mean hX hT
    (energy.add (rest.hasContinuousMean hX))
  --> this : 0 ≤ T + ∫ (ω : Ω), weightedEnergy ν (fun i => chance (χ i) A (X ω)) (X ω ∘ g) + ((∑ i, toll (χ i) Λ c (X ω) + ε * imbalance m fun i => chance (χ i) A (X ω)) + (ε * ↑L - E)) ∂P
  rw [integral_add (by simpa using energy.integrable 0) (rest.integrable hX),
    integral_add ((tolls.add count).integrable hX) (integrable_const _),
    integral_add (tolls.integrable hX) (count.integrable hX), integral_const_mul,
    integral_finsetSum _ fun i _ => (each i).integrable hX, integral_const, probReal_univ, one_smul]
    at this
  --> this : 0 ≤ T + (∫ (a : Ω), weightedEnergy ν (fun i => chance (χ i) A (X a)) (X a ∘ g) ∂P + (∑ i, ∫ (a : Ω), toll (χ i) Λ c (X a) ∂P + ε * ∫ (a : Ω), imbalance m fun i => chance (χ i) A (X a) ∂P + (ε * ↑L - E)))
  linarith

end Jellium.Crystal

end Crystal.Deletion

section Crystal.Test

/-! # Tests

A test is a measurement that either passes or fails. It enforces a relation if any two
configurations that can pass with the same outcome satisfy that relation. We build tests as decision
trees, whose nodes ask softly whether a linear function `f` of the positions is negative: the answer
"yes" is always true, but "no" may be given up to about `1 / κ` too early. A larger steepness `κ`
means fewer false alarms and more recoil. Both are rare if `f` is usually far below zero. -/

open MeasureTheory Set Function Real
open scoped Finset RealInnerProductSpace

namespace Jellium.Crystal

variable {d N : ℕ} {ι : Type*} {κ τ g : ℝ}

/-! ## One question -/

/-- The chain rule. -/
theorem gradSq_comp {F : Config d N → ℝ} (hF : IsSmooth F) {φ : ℝ → ℝ} {φ' : ℝ} {x : Config d N}
    (hφ : HasDerivAt φ φ' (F x)) : gradSq (fun x => φ (F x)) x = φ' ^ 2 * gradSq F x := by
  have chain : fderiv ℝ (fun x => φ (F x)) x = _ :=
    (hφ.comp_hasFDerivAt x (hasFDerivAt_of_smooth hF x)).fderiv
  --> chain : fderiv ℝ (fun x => φ (F x)) x = φ' • fderiv ℝ F x
  simp [gradSq, chain, mul_pow, Finset.mul_sum]

section Branch

variable {O O' : Type*} [Fintype O] [Fintype O'] {χ : O → Config d N → ℝ} {η : O' → Config d N → ℝ}
  {θ : Config d N → ℝ}

/-- Goes on to the measurement `χ` with the amplitude `cos θ`, and to `η` with `sin θ`. -/
noncomputable def branch (θ : Config d N → ℝ) (χ : O → Config d N → ℝ) (η : O' → Config d N → ℝ) :
    O ⊕ O' → Config d N → ℝ :=
  Sum.elim (fun o x => χ o x * cos (θ x)) fun o x => η o x * sin (θ x)

theorem chance_branch (A : Set O) (A' : Set O') (x : Config d N) :
    chance (branch θ χ η) {o | o.elim (· ∈ A) (· ∈ A')} x =
      cos (θ x) ^ 2 * chance χ A x + sin (θ x) ^ 2 * chance η A' x := by
  simp only [chance, Fintype.sum_sum_type, Finset.mul_sum, ← mul_assoc, ← mul_pow, mul_comm (cos _),
    mul_comm (sin _)]
  --> ⊢ ((∑ a₁, branch θ χ η (Sum.inl a₁) x ^ 2 * if Sum.inl a₁ ∈ … then 1 else 0) + ∑ a₂, branch θ χ η (Sum.inr a₂) x ^ 2 * if Sum.inr a₂ ∈ {o | Sum.elim (fun x => x ∈ A) (fun x => x ∈ A') o} then 1 else 0) = (∑ x_1, (χ x_1 x * cos (θ x)) ^ 2 * if x_1 ∈ A then 1 else 0) + ∑ x_1, (η x_1 x * sin (θ x)) ^ 2 * if x_1 ∈ A' then 1 else 0
  rfl

/-- A branch has the recoil of its own question, plus the mean recoil of what follows. -/
theorem recoil_branch (hθ : IsSmooth θ) (hχ : IsMeasurement χ) (hη : IsMeasurement η) :
    recoil (branch θ χ η) =
      fun x => gradSq θ x / 2 + cos (θ x) ^ 2 * recoil χ x + sin (θ x) ^ 2 * recoil η x := by
  ext x
  --> x : Config d N
  --> ⊢ recoil (branch θ χ η) x = gradSq θ x / 2 + cos (θ x) ^ 2 * recoil χ x + sin (θ x) ^ 2 * recoil η x
  rw [recoil]
  --> ⊢ ∑ o, gradSq (branch θ χ η o) x / 2 = gradSq θ x / 2 + cos (θ x) ^ 2 * recoil χ x + sin (θ x) ^ 2 * recoil η x
  simp only [branch, Fintype.sum_sum_type, Sum.elim_inl, Sum.elim_inr, hχ.sum_gradSq_mul hθ.cos,
    hη.sum_gradSq_mul hθ.sin, gradSq_comp hθ (hasDerivAt_cos _), gradSq_comp hθ (hasDerivAt_sin _)]
  --> ⊢ (-sin (θ x)) ^ 2 * gradSq θ x / 2 + cos (θ x) ^ 2 * recoil χ x + (cos (θ x) ^ 2 * gradSq θ x / 2 + sin (θ x) ^ 2 * recoil η x) = …
  linear_combination gradSq θ x / 2 * sin_sq_add_cos_sq (θ x)

/-- A branch is a measurement, if its angle has a bounded gradient. -/
theorem isMeasurement_branch (hθ : IsSmooth θ) (le : ∀ x, gradSq θ x ≤ g) (hχ : IsMeasurement χ)
    (hη : IsMeasurement η) : IsMeasurement (branch θ χ η) where
  smooth := Sum.rec (fun o => (hχ.smooth o).mul hθ.cos) fun o => (hη.smooth o).mul hθ.sin
  sum_sq x := by simp [branch, mul_pow, ← Finset.sum_mul, hχ.sum_sq, hη.sum_sq]
  bddCont_recoil := by
    --> ⊢ BddCont (recoil (branch θ χ η))
    have grad : BddCont (gradSq θ) :=
      ⟨continuous_finsetSum _
        fun _ _ => continuous_finsetSum _ fun _ _ => (contDiff_partial hθ _).continuous.pow 2,
        g, fun x => (norm_of_nonneg (gradSq_nonneg θ x)).trans_le (le x)⟩
    rw [recoil_branch hθ hχ hη]
    --> ⊢ BddCont fun x => gradSq θ x / 2 + cos (θ x) ^ 2 * recoil χ x + sin (θ x) ^ 2 * recoil η x
    exact ((grad.div_const 2).add
      (.mul (.pow ⟨hθ.cos.continuous, 1, fun _ => abs_cos_le_one _⟩ 2) hχ.bddCont_recoil)).add
      (.mul (.pow ⟨hθ.sin.continuous, 1, fun _ => abs_sin_le_one _⟩ 2) hη.bddCont_recoil)

end Branch

/-- A bound on the recoil from asking whether a coordinate `t` is negative. -/
noncomputable def kick (κ t : ℝ) : ℝ := if t < 0 then 5 / 16 * κ ^ 2 * exp (κ * t) else 0

/-- A bound on the probability that the answer is "no". -/
noncomputable def alarm (κ t : ℝ) : ℝ := min 1 (5 / 2 * exp (κ * t))

theorem kick_nonneg (κ t : ℝ) : 0 ≤ kick κ t := by unfold kick; /-> ⊢ 0 ≤ if t < 0 then 5 / 16 * κ ^ 2 * rexp (κ * t) else 0 -/ positivity

theorem alarm_nonneg (κ t : ℝ) : 0 ≤ alarm κ t := by unfold alarm; /-> ⊢ 0 ≤ min 1 (5 / 2 * rexp (κ * t)) -/ positivity

@[fun_prop] theorem measurable_kick (κ : ℝ) : Measurable (kick κ) :=
  .ite measurableSet_Iio (by fun_prop) measurable_const

@[fun_prop] theorem measurable_alarm (κ : ℝ) : Measurable (alarm κ) := by unfold alarm; /-> ⊢ Measurable fun t => min 1 (5 / 2 * rexp (κ * t)) -/ fun_prop

theorem kick_le_exp (h : τ ≤ κ) (t : ℝ) : kick κ t ≤ 5 / 16 * κ ^ 2 * exp (τ * t) := by
  unfold kick
  --> ⊢ (if t < 0 then 5 / 16 * κ ^ 2 * rexp (κ * t) else 0) ≤ 5 / 16 * κ ^ 2 * rexp (τ * t)
  split_ifs with ht
  --> ht : t < 0  ⊢ 5 / 16 * κ ^ 2 * rexp (κ * t) ≤ 5 / 16 * κ ^ 2 * rexp (τ * t)
  exacts [by grw [mul_le_mul_of_nonpos_right h ht.le], by positivity]

/-- The angle grows exponentially until it reaches a right angle, just before `t = 0`. -/
theorem exists_profile (hκ : 0 ≤ κ) : ∃ θ : ℝ → ℝ, IsSmooth θ ∧ (∀ t ≥ 0, θ t = π / 2) ∧
    (∀ t, deriv θ t ^ 2 / 2 ≤ kick κ t) ∧ ∀ t, sin (θ t) ^ 2 ≤ alarm κ t := by
  -- The angle is a smooth minimum of `π / 2` and an exponential `y`, which is just larger at zero.
  obtain ⟨m, hm, low, high, slope, near⟩ := exists_smooth_max (-(π / 2)) (ε := 0.005) (by norm_num)
  --> m : ℝ → ℝ;  hm : IsSmooth m;  low : ∀ s ≤ -(π / 2) - 5e-3, m s = -(π / 2)
  --> high : ∀ s ≥ -(π / 2) + 5e-3, m s = s;  slope : ∀ (s : ℝ), deriv m s ∈ Icc 0 1
  --> near : ∀ (s : ℝ), m s ∈ Icc (max s (-(π / 2))) (max s (-(π / 2)) + 5e-3)
  let y (t : ℝ) := 1.58 * exp (κ / 2 * t)
  have square (t) : y t ^ 2 ≤ 5 / 2 * exp (κ * t) := by
    rw [mul_pow, ← exp_nat_mul]
    --> ⊢ 1.58 ^ 2 * rexp (↑2 * (κ / 2 * t)) ≤ 5 / 2 * rexp (κ * t)
    gcongr ?_ * exp ?_ <;> norm_num; /-> ⊢ 2 * (κ / 2 * t) ≤ κ * t -/ linarith
  have top (t) (ht : 0 ≤ t) : -m (-y t) = π / 2 := by
    rw [low _ (by unfold y; /-> ⊢ -(1.58 * rexp (κ / 2 * t)) ≤ -(π / 2) - 5e-3 -/ linarith [one_le_exp (by positivity : 0 ≤ κ / 2 * t), pi_lt_d2]),
      neg_neg]
  refine ⟨fun t => -m (-y t), (hm.comp (by fun_prop)).neg, top, fun t => ?_,
    fun t => le_min (sin_sq_le_one _) (sin_sq_le_sq.trans (le_trans ?_ (square t)))⟩
  --> t : ℝ  ⊢ deriv (fun t => -m (-y t)) t ^ 2 / 2 ≤ kick κ t
  · unfold kick
    --> ⊢ deriv (fun t => -m (-y t)) t ^ 2 / 2 ≤ if t < 0 then 5 / 16 * κ ^ 2 * rexp (κ * t) else 0
    split_ifs with ht
    --> ht : t < 0  ⊢ deriv (fun t => -m (-y t)) t ^ 2 / 2 ≤ 5 / 16 * κ ^ 2 * rexp (κ * t)
    · have : deriv (fun t => -m (-y t)) t = deriv m (-y t) * y t * (κ / 2) :=
        ((hm.differentiable (by simp) (-y t)).hasDerivAt.comp t
          (((hasDerivAt_id' t).const_mul _).exp.const_mul _).fun_neg).fun_neg.deriv.trans (by ring)
      grw [this, mul_pow, mul_pow, square, pow_le_one₀ (slope _).1 (slope _).2]
      --> ⊢ 1 * (5 / 2 * rexp (κ * t)) * (κ / 2) ^ 2 / 2 ≤ 5 / 16 * κ ^ 2 * rexp (κ * t)
      exact le_of_eq (by ring)
    --> ht : ¬t < 0  ⊢ deriv (fun t => -m (-y t)) t ^ 2 / 2 ≤ 0
    · rw [IsLocalMax.deriv_eq_zero (f := fun t => -m (-y t)) (.of_forall fun s =>
        (neg_le.1 (le_of_max_le_right (near _).1)).trans (top t (not_lt.1 ht)).ge)]
      --> ⊢ 0 ^ 2 / 2 ≤ 0
      simp
  --> t : ℝ  ⊢ (fun t => -m (-y t)) t ^ 2 ≤ y t ^ 2
  · rcases le_total (y t) 1 with small | large
    --> small : y t ≤ 1
    · simp [high (-y t) (by linarith [pi_gt_three])]
    --> large : 1 ≤ y t
    obtain ⟨lower, upper⟩ := near (-y t)
    --> lower : max (-y t) (-(π / 2)) ≤ m (-y t);  upper : m (-y t) ≤ max (-y t) (-(π / 2)) + 5e-3
    have : max (-y t) (-(π / 2)) ≤ 0 := max_le (by linarith) (by linarith [pi_pos])
    exact sq_le_sq' (by linarith) (by linarith [le_of_max_le_left lower])

/-! ## Decision trees -/

variable {W : Finset ι} {Q Q' : (ι → Point d) → (ι → Point d) → Prop}
  {f c c' l l' : (ι → Point d) → ℝ}

/-- A numbering of the elements of `W`. -/
noncomputable def numbering (W : Finset ι) (k : Fin #W) : ι := W.equivFin.symm k

theorem numbering_injective (W : Finset ι) : Injective (numbering W) :=
  Subtype.val_injective.comp W.equivFin.symm.injective

theorem range_numbering (W : Finset ι) : range (numbering W) = W :=
  (W.equivFin.symm.surjective.range_comp _).trans Subtype.range_coe

/-- `f` is a smooth function of the particles in `W`, whose squared gradient is at most `g`. -/
def IsObservable (W : Finset ι) (f : (ι → Point d) → ℝ) (g : ℝ) : Prop :=
  ∃ F : Config d #W → ℝ, IsSmooth F ∧ (∀ v, F (v ∘ numbering W) = f v) ∧ ∀ x, gradSq F x ≤ g

theorem IsObservable.nonneg (h : IsObservable W f g) : 0 ≤ g :=
  have ⟨_, _, _, grad⟩ := h
  (gradSq_nonneg ..).trans (grad 0)

/-- An affine function of the displacements can be tested. The double sum is its squared
gradient. -/
theorem isObservable_linear [DecidableEq ι] {n : ℕ} {site : ℕ → ι} (mem : ∀ k < n, site k ∈ W)
    (c : ℕ → Point d) (h : ℝ) :
    IsObservable W (fun v => ∑ k ∈ .range n, ⟪c k, v (site k)⟫ - h)
      (∑ k ∈ .range n, ∑ l ∈ .range n, if site k = site l then ⟪c k, c l⟫ else 0) := by
  simp only [Finset.sum_range]
  --> ⊢ IsObservable W (fun v => ∑ i, ⟪c ↑i, v (site ↑i)⟫ - h) (∑ i, ∑ i_1, if site ↑i = site ↑i_1 then ⟪c ↑i, c ↑i_1⟫ else 0)
  choose j hj using fun k : Fin n => (range_numbering W).ge (mem k k.2)
  --> j : Fin n → Fin #W;  hj : ∀ (k : Fin n), numbering W (j k) = site ↑k
  let F : Config d #W →L[ℝ] ℝ := ∑ k : Fin n, innerSL ℝ (c k) ∘L .proj (j k)
  refine ⟨(F · - h), F.contDiff.sub contDiff_const, by simp [F, hj], fun x => le_of_eq ?_⟩
  --> x : Config d #W
  --> ⊢ gradSq (fun x => F x - h) x = ∑ i, ∑ i_1, if site ↑i = site ↑i_1 then ⟪c ↑i, c ↑i_1⟫ else 0
  have along (i m) : F (axis i m) = (∑ k, if j k = i then c k else 0) m := by
    simp [F, axis, Pi.single_apply, apply_ite, ite_apply, EuclideanSpace.inner_single_right]
  simp only [gradSq, fderiv_sub_const, F.fderiv, along, ← EuclideanSpace.real_norm_sq_eq,
    ← real_inner_self_eq_norm_sq, sum_inner]
  --> ⊢ ∑ x, ∑ i, ⟪if j i = x then c ↑i else 0, ∑ k, if j k = x then c ↑k else 0⟫ = …
  simp only [inner_sum, Finset.sum_comm (γ := Fin #W) (α := Fin n), ← hj,
    (numbering_injective W).eq_iff]
  --> ⊢ ∑ x, ∑ y, ∑ x_1, ⟪if j x = x_1 then c ↑x else 0, if j y = x_1 then c ↑y else 0⟫ = ∑ x, ∑ x_1, if j x = j x_1 then ⟪c ↑x, c ↑x_1⟫ else 0
  refine Finset.sum_congr rfl fun k _ => Finset.sum_congr rfl fun l _ => ?_
  --> k : Fin n;  x✝¹ : k ∈ Finset.univ;  l : Fin n;  x✝ : l ∈ Finset.univ
  --> ⊢ ∑ x, ⟪if j k = x then c ↑k else 0, if j l = x then c ↑l else 0⟫ = if j k = j l then ⟪c ↑k, c ↑l⟫ else 0
  rw [Fintype.sum_eq_single (j l) fun i ne => by simp [ne.symm]]
  --> ⊢ ⟪if j k = j l then c ↑k else 0, if j l = j l then c ↑l else 0⟫ = if j k = j l then ⟪c ↑k, c ↑l⟫ else 0
  by_cases same : j k = j l <;> simp [same]

/-- Some test of the particles in `W` enforces `Q`. At the positions `v`, its recoil is at most
`cost v` and its probability of failing at most `loss v`. -/
def Enforces (W : Finset ι) (Q : (ι → Point d) → (ι → Point d) → Prop)
    (cost loss : (ι → Point d) → ℝ) : Prop :=
  ∃ (O : Type) (_ : Fintype O) (χ : O → Config d #W → ℝ) (A : Set O), IsMeasurement χ ∧
    (∀ v, recoil χ (v ∘ numbering W) ≤ cost v) ∧ (∀ v, 1 - chance χ A (v ∘ numbering W) ≤ loss v) ∧
    ∀ o ∈ A, ∀ v w, χ o (v ∘ numbering W) ≠ 0 → χ o (w ∘ numbering W) ≠ 0 → Q v w

namespace Enforces

/-- The test that always passes. -/
theorem pass (h : ∀ v w, Q v w) : Enforces W Q 0 0 :=
  ⟨Unit, inferInstance, fun _ _ => 1, univ, isMeasurement_const (by simp), by simp [recoil_const],
    by simp [chance], by simp [h]⟩

/-- The test that always fails. -/
theorem fail : Enforces W Q 0 1 :=
  ⟨Unit, inferInstance, fun _ _ => 1, ∅, isMeasurement_const (by simp), by simp [recoil_const],
    by simp [chance], by simp⟩

/-- We may weaken the relation, and use it both ways round. -/
theorem imp (h : Enforces W Q c l) (hQ : ∀ v w, Q v w → Q w v → Q' v w) : Enforces W Q' c l :=
  have ⟨O, _, χ, A, hχ, hc, hl, h⟩ := h
  ⟨O, _, χ, A, hχ, hc, hl, fun o ho v w hv hw => hQ v w (h o ho v w hv hw) (h o ho w v hw hv)⟩

theorem mono (h : Enforces W Q c l) (cost : ∀ v, c v ≤ c' v) (loss : ∀ v, l v ≤ l' v) :
    Enforces W Q c' l' :=
  have ⟨O, _, χ, A, hχ, hc, hl, h⟩ := h
  ⟨O, _, χ, A, hχ, fun v => (hc v).trans (cost v), fun v => (hl v).trans (loss v), h⟩

theorem nonneg (h : Enforces W Q c l) (v : ι → Point d) : 0 ≤ c v ∧ 0 ≤ l v :=
  have ⟨_, _, _, _, hχ, hc, hl, _⟩ := h
  ⟨(Finset.sum_nonneg fun _ _ => div_nonneg (gradSq_nonneg ..) zero_le_two).trans (hc v),
    (sub_nonneg.2 (hχ.chance_le_one ..)).trans (hl v)⟩

/-- Two tests, both of which must be passed. -/
theorem and (h : Enforces W Q c l) (h' : Enforces W Q' c' l') :
    Enforces W (fun v w => Q v w ∧ Q' v w) (fun v => c v + c' v) fun v => l v + l' v := by
  obtain ⟨O, _, χ, A, hχ, hc, hl, h⟩ := h
  --> O : Type;  w✝ : Fintype O;  χ : O → Config d #W → ℝ;  A : Set O;  hχ : IsMeasurement χ
  --> hc : ∀ (v : ι → Point d), recoil χ (v ∘ numbering W) ≤ c v
  --> hl : ∀ (v : ι → Point d), 1 - chance χ A (v ∘ numbering W) ≤ l v
  --> h : ∀ o ∈ A, ∀ (v w : ι → Point d), χ o (v ∘ numbering W) ≠ 0 → χ o (w ∘ numbering W) ≠ 0 → Q v w
  obtain ⟨O', _, η, A', hη, hc', hl', h'⟩ := h'
  --> O' : Type;  w✝ : Fintype O';  η : O' → Config d #W → ℝ;  A' : Set O';  hη : IsMeasurement η
  --> hc' : ∀ (v : ι → Point d), recoil η (v ∘ numbering W) ≤ c' v
  --> hl' : ∀ (v : ι → Point d), 1 - chance η A' (v ∘ numbering W) ≤ l' v
  --> h' : ∀ o ∈ A', ∀ (v w : ι → Point d), η o (v ∘ numbering W) ≠ 0 → η o (w ∘ numbering W) ≠ 0 → Q' v w
  refine ⟨O × O', _, _, A ×ˢ A', hχ.andThen fun _ => hη, fun v => ?_, fun v => ?_,
    fun o ho v w hv hw => ⟨h _ ho.1 v w (right_ne_zero_of_mul hv) (right_ne_zero_of_mul hw),
      h' _ ho.2 v w (left_ne_zero_of_mul hv) (left_ne_zero_of_mul hw)⟩⟩
  --> v : ι → Point d  ⊢ recoil (fun p x => η p.2 x * χ p.1 x) (v ∘ numbering W) ≤ (fun v => c v + c' v) v
  · exact (hχ.recoil_prod hη _).trans_le (add_le_add (hc v) (hc' v))
  --> v : ι → Point d
  --> ⊢ 1 - chance (fun p x => η p.2 x * χ p.1 x) (A ×ˢ A') (v ∘ numbering W) ≤ (fun v => l v + l' v) v
  · rw [chance_prod]
    --> ⊢ 1 - chance χ A (v ∘ numbering W) * chance η A' (v ∘ numbering W) ≤ (fun v => l v + l' v) v
    nlinarith [hl v, hl' v, hχ.chance_le_one A (v ∘ numbering W),
      hη.chance_le_one A' (v ∘ numbering W)]

theorem all {T : Type*} {s : Finset T} {Q : T → (ι → Point d) → (ι → Point d) → Prop}
    {c l : T → (ι → Point d) → ℝ} (h : ∀ t ∈ s, Enforces W (Q t) (c t) (l t)) :
    Enforces W (fun v w => ∀ t ∈ s, Q t v w) (∑ t ∈ s, c t ·) (∑ t ∈ s, l t ·) := by
  induction s using Finset.cons_induction with
  --> h : ∀ t ∈ ∅, Enforces W (Q t) (c t) (l t)
  --> ⊢ Enforces W (fun v w => ∀ t ∈ ∅, Q t v w) (fun x => ∑ t ∈ ∅, c t x) fun x => ∑ t ∈ ∅, l t x
  | empty => exact .pass (by simp)
  | cons t s _ ih =>
    --> t : T;  h✝ : t ∉ s
    --> ih : (∀ t ∈ s, Enforces W (Q t) (c t) (l t)) → Enforces W (fun v w => ∀ t ∈ s, Q t v w) (fun x => ∑ t ∈ s, c t x) fun x => ∑ t ∈ s, l t x
    --> h : ∀ t_1 ∈ Finset.cons t s h✝, Enforces W (Q t_1) (c t_1) (l t_1)
    --> ⊢ Enforces W (fun v w => ∀ t_1 ∈ Finset.cons t s h✝, Q t_1 v w) (fun x => ∑ t ∈ Finset.cons t s h✝, c t x) fun x => ∑ t ∈ Finset.cons t s h✝, l t x
    simp only [Finset.forall_mem_cons, Finset.sum_cons] at h ⊢
    --> h : Enforces W (Q t) (c t) (l t) ∧ ∀ x ∈ s, Enforces W (Q x) (c x) (l x)
    --> ⊢ Enforces W (fun v w => Q t v w ∧ ∀ x ∈ s, Q x v w) (fun x => c t x + ∑ t ∈ s, c t x) fun x => l t x + ∑ t ∈ s, l t x
    exact h.1.and (ih h.2)

/-- A node of a decision tree, with any profile `θ`. -/
theorem branch (hf : IsObservable W f g) {θ : ℝ → ℝ} (hθ : IsSmooth θ) {C : ℝ}
    (hC : ∀ t, deriv θ t ^ 2 ≤ C)
    (yes : Enforces W (fun v w => cos (θ (f v)) ≠ 0 → cos (θ (f w)) ≠ 0 → Q v w) c l)
    (no : Enforces W (fun v w => sin (θ (f v)) ≠ 0 → sin (θ (f w)) ≠ 0 → Q v w) c' l') :
    Enforces W Q
      (fun v => deriv θ (f v) ^ 2 / 2 * g + cos (θ (f v)) ^ 2 * c v + sin (θ (f v)) ^ 2 * c' v)
      fun v => cos (θ (f v)) ^ 2 * l v + sin (θ (f v)) ^ 2 * l' v := by
  obtain ⟨F, hF, eq, grad⟩ := hf
  --> F : Config d #W → ℝ;  hF : IsSmooth F;  eq : ∀ (v : ι → Point d), F (v ∘ numbering W) = f v
  --> grad : ∀ (x : Config d #W), gradSq F x ≤ g
  obtain ⟨O, _, χ, A, hχ, hc, hl, yes⟩ := yes
  --> O : Type;  w✝ : Fintype O;  χ : O → Config d #W → ℝ;  A : Set O;  hχ : IsMeasurement χ
  --> hc : ∀ (v : ι → Point d), recoil χ (v ∘ numbering W) ≤ c v
  --> hl : ∀ (v : ι → Point d), 1 - chance χ A (v ∘ numbering W) ≤ l v
  --> yes : ∀ o ∈ A, ∀ (v w : ι → Point d), χ o (v ∘ numbering W) ≠ 0 → χ o (w ∘ numbering W) ≠ 0 → … v w
  obtain ⟨O', _, η, A', hη, hc', hl', no⟩ := no
  --> O' : Type;  w✝ : Fintype O';  η : O' → Config d #W → ℝ;  A' : Set O';  hη : IsMeasurement η
  --> hc' : ∀ (v : ι → Point d), recoil η (v ∘ numbering W) ≤ c' v
  --> hl' : ∀ (v : ι → Point d), 1 - chance η A' (v ∘ numbering W) ≤ l' v
  --> no : ∀ o ∈ A', ∀ (v w : ι → Point d), η o (v ∘ numbering W) ≠ 0 → η o (w ∘ numbering W) ≠ 0 → … v w
  have smooth : IsSmooth fun x => θ (F x) := hθ.comp hF
  have chain (x) := gradSq_comp hF (hθ.differentiable (by simp) (F x)).hasDerivAt
  --> chain : ∀ (x : Config d #W), gradSq (fun x => θ (F x)) x = deriv θ (F x) ^ 2 * gradSq F x
  refine ⟨O ⊕ O', _, _, {o | o.elim (· ∈ A) (· ∈ A')}, isMeasurement_branch smooth (fun x =>
    (chain x).trans_le (mul_le_mul (hC _) (grad x) (gradSq_nonneg ..) ((sq_nonneg _).trans (hC 0))))
    hχ hη, fun v => ?_, fun v => ?_, ?_⟩
  --> v : ι → Point d  ⊢ recoil (Crystal.branch (fun x => θ (F x)) χ η) (v ∘ numbering W) ≤ … v
  · simp only [recoil_branch smooth hχ hη, chain, eq]
    --> ⊢ deriv θ (f v) ^ 2 * gradSq F (v ∘ numbering W) / 2 + cos (θ (f v)) ^ 2 * recoil χ (v ∘ numbering W) + sin (θ (f v)) ^ 2 * recoil η (v ∘ numbering W) ≤ …
    grw [grad, hc, hc', mul_div_right_comm]
  --> v : ι → Point d
  --> ⊢ 1 - chance (Crystal.branch (fun x => θ (F x)) χ η) {o | Sum.elim (fun x => x ∈ A) (fun x => x ∈ A') o} (v ∘ numbering W) ≤ (fun v => …) v
  · simp only [chance_branch, eq]
    --> ⊢ 1 - (cos (θ (f v)) ^ 2 * chance χ A (v ∘ numbering W) + sin (θ (f v)) ^ 2 * chance η A' (v ∘ numbering W)) ≤ …
    grw [← hl, ← hl']
    --> ⊢ … ≤ cos (θ (f v)) ^ 2 * (1 - chance χ A (v ∘ numbering W)) + sin (θ (f v)) ^ 2 * (1 - chance η A' (v ∘ numbering W))
    linarith [sin_sq_add_cos_sq (θ (f v))]
  --> ⊢ ∀ o ∈ {o | Sum.elim (fun x => x ∈ A) (fun x => x ∈ A') o}, ∀ (v w : ι → Point d), Crystal.branch (fun x => θ (F x)) χ η o (v ∘ numbering W) ≠ 0 → Crystal.branch (fun x => θ (F x)) χ η o (w ∘ numbering W) ≠ 0 → Q v w
  · rintro (o | o) ho v w hv hw <;>
      simp only [Crystal.branch, Sum.elim_inl, Sum.elim_inr, mul_ne_zero_iff, eq] at hv hw
    --> o : O;  ho : Sum.inl o ∈ {o | Sum.elim (fun x => x ∈ A) (fun x => x ∈ A') o};  v w : ι → Point d
    --> hv : χ o (v ∘ numbering W) ≠ 0 ∧ cos (θ (f v)) ≠ 0
    --> hw : χ o (w ∘ numbering W) ≠ 0 ∧ cos (θ (f w)) ≠ 0
    exacts [yes o ho v w hv.1 hw.1 hv.2 hw.2, no o ho v w hv.1 hw.1 hv.2 hw.2]

/-- A node of a decision tree, which asks whether `f` is negative. -/
theorem ask (hf : IsObservable W f g) (hκ : 0 ≤ κ)
    (yes : Enforces W (fun v w => f v < 0 → f w < 0 → Q v w) c l) (no : Enforces W Q c' l') :
    Enforces W Q (fun v => kick κ (f v) * g + c v + alarm κ (f v) * c' v)
      fun v => l v + alarm κ (f v) * l' v := by
  obtain ⟨θ, hθ, top, hkick, halarm⟩ := exists_profile hκ
  --> θ : ℝ → ℝ;  hθ : IsSmooth θ;  top : ∀ t ≥ 0, θ t = π / 2
  --> hkick : ∀ (t : ℝ), deriv θ t ^ 2 / 2 ≤ kick κ t;  halarm : ∀ (t : ℝ), sin (θ t) ^ 2 ≤ alarm κ t
  have neg {t} (h : cos (θ t) ≠ 0) : t < 0 := not_le.1 fun ht => h (by simp [top t ht])
  have := hf.nonneg
  --> this : 0 ≤ g
  refine (branch hf hθ (C := 5 / 16 * κ ^ 2 * 2)
    (fun t => by simpa [div_le_iff₀] using (hkick t).trans (kick_le_exp hκ t))
    (yes.imp fun _ _ h _ hv hw => h (neg hv) (neg hw)) (no.imp fun _ _ h _ _ _ => h)).mono
    (fun v => ?_) fun v => ?_
  --> v : ι → Point d  ⊢ deriv θ (f v) ^ 2 / 2 * g + cos (θ (f v)) ^ 2 * c v + sin (θ (f v)) ^ 2 * c' v ≤ …
  all_goals
    obtain ⟨_, _⟩ := yes.nonneg v
    obtain ⟨_, _⟩ := no.nonneg v
    grw [cos_sq_le_one, halarm, one_mul]
  --> left✝¹ : 0 ≤ c v;  right✝¹ : 0 ≤ l v;  left✝ : 0 ≤ c' v;  right✝ : 0 ≤ l' v
  --> ⊢ deriv θ (f v) ^ 2 / 2 * g + c v + alarm κ (f v) * c' v ≤ kick κ (f v) * g + c v + alarm κ (f v) * c' v
  grw [hkick]

end Enforces

/-- The test that passes only if `f` is negative. -/
theorem IsObservable.enforces_neg (hf : IsObservable W f g) (hκ : 0 ≤ κ) :
    Enforces W (fun v _ => f v < 0) (fun v => kick κ (f v) * g) fun v => alarm κ (f v) := by
  simpa using Enforces.ask hf hκ (.pass fun _ _ h _ => h) .fail

/-! ## Mean costs -/

variable {Ω : Type*} [MeasurableSpace Ω] {P : Measure Ω} {u : Ω → ι → Point d} {X Y : Ω → ℝ}
  {x y cost cost' loss loss' : ℝ}

/-- `X` has a mean, which is at most `x`. -/
structure MeanLe (P : Measure Ω) (X : Ω → ℝ) (x : ℝ) : Prop where
  integrable : Integrable X P
  le : ∫ ω, X ω ∂P ≤ x

theorem MeanLe.add (hX : MeanLe P X x) (hY : MeanLe P Y y) :
    MeanLe P (fun ω => X ω + Y ω) (x + y) :=
  ⟨hX.1.add hY.1, (integral_add hX.1 hY.1).trans_le (add_le_add hX.2 hY.2)⟩

theorem MeanLe.const_mul (hX : MeanLe P X x) (hy : 0 ≤ y) : MeanLe P (fun ω => y * X ω) (y * x) :=
  ⟨hX.1.const_mul y, by grw [integral_const_mul, hX.2]⟩

theorem MeanLe.sum {T : Type*} {s : Finset T} {X : T → Ω → ℝ} {x : T → ℝ}
    (h : ∀ t ∈ s, MeanLe P (X t) (x t)) : MeanLe P (fun ω => ∑ t ∈ s, X t ω) (∑ t ∈ s, x t) :=
  ⟨integrable_finsetSum s fun t ht => (h t ht).1,
    (integral_finsetSum s fun t ht => (h t ht).1).trans_le
      (Finset.sum_le_sum fun t ht => (h t ht).2)⟩

theorem MeanLe.const [IsProbabilityMeasure P] (x : ℝ) : MeanLe P (fun _ => x) x :=
  ⟨integrable_const x, by simp⟩

theorem MeanLe.of_le (hY : MeanLe P Y y) (hX : Measurable X) (pos : ∀ ω, 0 ≤ X ω)
    (le : ∀ ω, X ω ≤ Y ω) : MeanLe P X y :=
  have int := hY.1.mono_nonneg hX.aestronglyMeasurable (.of_forall pos) (.of_forall le)
  ⟨int, (integral_mono int hY.1 le).trans hY.2⟩

theorem MeanLe.trans (hX : MeanLe P X x) (h : x ≤ y) : MeanLe P X y := ⟨hX.1, hX.2.trans h⟩

/-- Some test enforces `Q`, with the given mean recoil and chance of failure in the state `u`. -/
def Affords (P : Measure Ω) (u : Ω → ι → Point d) (W : Finset ι)
    (Q : (ι → Point d) → (ι → Point d) → Prop) (cost loss : ℝ) : Prop :=
  ∃ c l, Enforces W Q c l ∧ MeanLe P (fun ω => c (u ω)) cost ∧ MeanLe P (fun ω => l (u ω)) loss

namespace Affords

theorem imp (h : Affords P u W Q cost loss) (hQ : ∀ v w, Q v w → Q w v → Q' v w) :
    Affords P u W Q' cost loss :=
  have ⟨c, l, h, mean⟩ := h
  ⟨c, l, h.imp hQ, mean⟩

theorem and (h : Affords P u W Q cost loss) (h' : Affords P u W Q' cost' loss') :
    Affords P u W (fun v w => Q v w ∧ Q' v w) (cost + cost') (loss + loss') :=
  have ⟨_, _, h, hc, hl⟩ := h
  have ⟨_, _, h', hc', hl'⟩ := h'
  ⟨_, _, h.and h', hc.add hc', hl.add hl'⟩

theorem all {T : Type*} {s : Finset T} {Q : T → (ι → Point d) → (ι → Point d) → Prop}
    {cost loss : T → ℝ} (h : ∀ t ∈ s, Affords P u W (Q t) (cost t) (loss t)) :
    Affords P u W (fun v w => ∀ t ∈ s, Q t v w) (∑ t ∈ s, cost t) (∑ t ∈ s, loss t) := by
  choose! c l h hc hl using h
  --> c l : T → (ι → Point d) → ℝ;  h : ∀ t ∈ s, Enforces W (Q t) (c t) (l t)
  --> hc : ∀ t ∈ s, MeanLe P (fun ω => c t (u ω)) (cost t)
  --> hl : ∀ t ∈ s, MeanLe P (fun ω => l t (u ω)) (loss t)
  exact ⟨_, _, .all h, .sum hc, .sum hl⟩

/-- By failing at random as well, a test can be passed with any smaller probability `q`. -/
theorem exists_tuned [IsProbabilityMeasure P] (h : Affords P u W Q cost loss) (hu : Measurable u)
    {q : ℝ} (hq : q ∈ Ioc 0 (1 - loss)) :
    ∃ (O : Type) (_ : Fintype O) (χ : O → Config d #W → ℝ) (A : Set O), IsMeasurement χ ∧
      ∫ ω, recoil χ (u ω ∘ numbering W) ∂P ≤ cost ∧ ∫ ω, chance χ A (u ω ∘ numbering W) ∂P = q ∧
      ∀ o ∈ A, ∀ v w, χ o (v ∘ numbering W) ≠ 0 → χ o (w ∘ numbering W) ≠ 0 → Q v w := by
  obtain ⟨c, l, ⟨O, _, χ, A, hχ, hc, hl, h⟩, mc, ml⟩ := h
  --> c l : (ι → Point d) → ℝ;  O : Type;  w✝ : Fintype O;  χ : O → Config d #W → ℝ;  A : Set O
  --> hχ : IsMeasurement χ;  hc : ∀ (v : ι → Point d), recoil χ (v ∘ numbering W) ≤ c v
  --> hl : ∀ (v : ι → Point d), 1 - chance χ A (v ∘ numbering W) ≤ l v
  --> h : ∀ o ∈ A, ∀ (v w : ι → Point d), χ o (v ∘ numbering W) ≠ 0 → χ o (w ∘ numbering W) ≠ 0 → Q v w
  --> mc : MeanLe P (fun ω => c (u ω)) cost;  ml : MeanLe P (fun ω => l (u ω)) loss
  have meas : Measurable (u · ∘ numbering W) := by fun_prop
  have int := (hχ.bddCont_chance A).integrable (P := P) meas
  --> int : Integrable (fun ω => chance χ A (u ω ∘ numbering W)) P
  have lost := integral_mono ((integrable_const 1).sub' int) ml.1 fun ω => hl (u ω)
  --> lost : ∫ (x : Ω), 1 - chance χ A (u x ∘ numbering W) ∂P ≤ ∫ (x : Ω), l (u x) ∂P
  rw [integral_sub (integrable_const 1) int, integral_const, probReal_univ, one_smul] at lost
  -- First toss a coin, which costs no recoil.
  --> lost : 1 - ∫ (a : Ω), chance χ A (u a ∘ numbering W) ∂P ≤ ∫ (x : Ω), l (u x) ∂P
  obtain ⟨θ, hθ⟩ : ∃ θ, cos θ ^ 2 * ∫ ω, chance χ A (u ω ∘ numbering W) ∂P = q :=
    intermediate_value_univ (π / 2) 0 (by fun_prop)
      ⟨by simpa using hq.1.le, by simp only [cos_zero]; /-> ⊢ q ≤ 1 ^ 2 * ∫ (ω : Ω), chance χ A (u ω ∘ numbering W) ∂P -/ linarith [hq.2, ml.2]⟩
  refine ⟨O ⊕ O, _, _, {o | o.elim (· ∈ A) (· ∈ (∅ : Set O))},
    isMeasurement_branch (g := 0) (contDiff_const (c := θ)) (by simp [gradSq]) hχ hχ, ?_, ?_, ?_⟩
  --> ⊢ ∫ (ω : Ω), recoil (branch (fun x => θ) χ χ) (u ω ∘ numbering W) ∂P ≤ cost
  · simpa [recoil_branch contDiff_const hχ hχ, gradSq, ← add_mul] using
      (integral_mono (hχ.bddCont_recoil.integrable meas) mc.1 fun ω => hc (u ω)).trans mc.2
  --> ⊢ ∫ (ω : Ω), chance (branch (fun x => θ) χ χ) {o | Sum.elim (fun x => x ∈ A) (fun x => x ∈ ∅) o} (u ω ∘ numbering W) ∂P = q
  · simp only [chance_branch]
    --> ⊢ ∫ (ω : Ω), cos θ ^ 2 * chance χ A (u ω ∘ numbering W) + sin θ ^ 2 * chance χ ∅ (u ω ∘ numbering W) ∂P = q
    simpa [integral_const_mul]
  --> ⊢ ∀ o ∈ {o | Sum.elim (fun x => x ∈ A) (fun x => x ∈ ∅) o}, ∀ (v w : ι → Point d), branch (fun x => θ) χ χ o (v ∘ numbering W) ≠ 0 → branch (fun x => θ) χ χ o (w ∘ numbering W) ≠ 0 → Q v w
  · rintro (o | o) ho v w hv hw
    --> o : O;  ho : Sum.inl o ∈ {o | Sum.elim (fun x => x ∈ A) (fun x => x ∈ ∅) o};  v w : ι → Point d
    --> hv : branch (fun x => θ) χ χ (Sum.inl o) (v ∘ numbering W) ≠ 0
    --> hw : branch (fun x => θ) χ χ (Sum.inl o) (w ∘ numbering W) ≠ 0
    exacts [h o ho v w (left_ne_zero_of_mul hv) (left_ne_zero_of_mul hw), ho.elim]

theorem loss_nonneg (h : Affords P u W Q cost loss) : 0 ≤ loss :=
  have ⟨_, _, h, _, ml⟩ := h
  (integral_nonneg fun _ => (h.nonneg _).2).trans ml.2

end Affords

end Jellium.Crystal

end Crystal.Test

section Crystal.Localisation

/-! # Two ways to derive an operator inequality

We may average inequalities over a random parameter, or ask a question whose answer is "yes" with
the amplitude `sin θ`. The second costs kinetic energy. To ask whether a particle is inside a ball,
we take for `θ` a smooth cone with a flat top. -/

open MeasureTheory Set Function Real Metric

namespace Jellium.Crystal

variable {d N : ℕ} {S : Set (Config d N)} {V W : Config d N → ℝ} {θ : Point d → ℝ} {r₁ r₂ : ℝ}

/-- An average of nonnegative operators is nonnegative. -/
theorem FormNonneg.average {T : Type*} [MeasurableSpace T] {σ : Measure T} [IsProbabilityMeasure σ]
    {V : T → Config d N → ℝ} {C : ℝ} (h : ∀ t, FormNonneg S (V t)) (meas : Measurable (uncurry V))
    (low : ∀ t x, C ≤ V t x) (hW : LocallyIntegrable W)
    (mean : ∀ᵐ x, x ∈ S → MeanLe σ (V · x) (W x)) : FormNonneg S W := by
  refine ⟨hW, fun ψ hψ hS => ?_⟩
  --> ψ : Config d N → ℝ;  hψ : IsWave ψ;  hS : support ψ ⊆ S
  --> ⊢ 0 ≤ ∫ (x : Config d N), energyDensity W ψ x
  have := hψ.smooth.continuous
  --> this : Continuous ψ
  have := hψ.gradSq.smooth.continuous
  --> this : Continuous (gradSq ψ)
  have each : ∀ᵐ x, MeanLe σ (fun t => energyDensity (V t) ψ x) (energyDensity W ψ x) :=
    mean.mono fun x mean => (MeanLe.const _).add <| by
      --> x : Config d N;  mean : x ∈ S → MeanLe σ (fun x_1 => V x_1 x) (W x)
      --> ⊢ MeanLe σ (fun t => V t x * ψ x ^ 2) (W x * ψ x ^ 2)
      by_cases hx : ψ x = 0
      --> hx : ψ x = 0
      · simpa [hx] using MeanLe.const 0
      --> hx : ¬ψ x = 0
      · simpa only [mul_comm] using (mean (hS hx)).const_mul (sq_nonneg (ψ x))
  have meas : AEStronglyMeasurable (fun p : T × _ => energyDensity (V p.1) ψ p.2) (σ.prod volume) :=
    (Measurable.add (by fun_prop) (meas.mul (by fun_prop))).aestronglyMeasurable
  --> meas : AEStronglyMeasurable (fun p => energyDensity (V p.1) ψ p.2) (σ.prod volume)
  have joint := (integrable_prod_iff' meas).2 ⟨each.mono fun _ h => h.1,
      ((hψ.integrable_energyDensity hW).fun_add (hψ.sq.integrable.const_mul (2 * |C|))).mono'
        meas.norm.prod_swap.integral_prod_right' <| each.mono fun x h => by
        --> x : Config d N;  h : MeanLe σ (fun t => energyDensity (V t) ψ x) (energyDensity W ψ x)
        --> ⊢ ‖∫ (x_1 : T), ‖energyDensity (V (x_1, x).1) ψ (x_1, x).2‖ ∂σ‖ ≤ energyDensity W ψ x + 2 * |C| * ψ x ^ 2
        have bound := h.add (.const (2 * |C| * ψ x ^ 2))
        --> bound : MeanLe σ (fun ω => energyDensity (V ω) ψ x + 2 * |C| * ψ x ^ 2) (energyDensity W ψ x + 2 * |C| * ψ x ^ 2)
        refine (norm_integral_le_of_norm_le bound.1 (.of_forall fun t => ?_)).trans bound.2
        --> t : T  ⊢ ‖‖energyDensity (V (t, x).1) ψ (t, x).2‖‖ ≤ energyDensity (V t) ψ x + 2 * |C| * ψ x ^ 2
        rw [norm_norm, norm_eq_abs, abs_le, energyDensity]
        --> ⊢ -(gradSq ψ x / 2 + V t x * ψ x ^ 2 + 2 * |C| * ψ x ^ 2) ≤ gradSq ψ x / 2 + V t x * ψ x ^ 2 ∧ gradSq ψ x / 2 + V t x * ψ x ^ 2 ≤ gradSq ψ x / 2 + V t x * ψ x ^ 2 + 2 * |C| * ψ x ^ 2
        constructor <;> nlinarith [low t x, neg_abs_le C, abs_nonneg C, sq_nonneg (ψ x),
          gradSq_nonneg ψ x]⟩
  --> joint : Integrable (fun p => energyDensity (V p.1) ψ p.2) (σ.prod volume)
  refine (integral_nonneg (μ := σ) fun t => (h t).nonneg hψ hS).trans ?_
  --> ⊢ ∫ (x : T), ∫ (x_1 : Config d N), energyDensity (V x) ψ x_1 ∂σ ≤ ∫ (x : Config d N), energyDensity W ψ x
  rw [integral_integral_swap joint]
  --> ⊢ ∫ (y : Config d N), ∫ (x : T), energyDensity (V x) ψ y ∂σ ≤ ∫ (x : Config d N), energyDensity W ψ x
  exact integral_mono_ae joint.integral_prod_right (hψ.integrable_energyDensity hW)
    (each.mono fun _ h => h.2)

/-- A convex combination of two inequalities. -/
theorem FormNonneg.mix (hV : FormNonneg S V) (hW : FormNonneg S W) {t : ℝ} (ht : t ∈ Icc 0 1) :
    FormNonneg S fun x => (1 - t) * V x + t * W x := by
  refine ⟨(hV.1.smul (1 - t)).add (hW.1.smul t), fun ψ hψ hS => (add_nonneg
    (mul_nonneg (sub_nonneg.2 ht.2) (hV.2 hψ hS)) (mul_nonneg ht.1 (hW.2 hψ hS))).trans_eq ?_⟩
  --> ψ : Config d N → ℝ;  hψ : IsWave ψ;  hS : support ψ ⊆ S
  --> ⊢ ((1 - t) * ∫ (x : Config d N), energyDensity V ψ x) + t * ∫ (x : Config d N), energyDensity W ψ x = ∫ (x : Config d N), energyDensity (fun x => (1 - t) * V x + t * W x) ψ x
  rw [← integral_const_mul, ← integral_const_mul, ← integral_add
    ((hψ.integrable_energyDensity hV.1).const_mul _)
    ((hψ.integrable_energyDensity hW.1).const_mul _)]
  --> ⊢ ∫ (a : Config d N), (1 - t) * energyDensity V ψ a + t * energyDensity W ψ a = …
  exact integral_congr_ae (.of_forall fun x => by unfold energyDensity; /-> x : Config d N  ⊢ (fun a => (1 - t) * (gradSq ψ a / 2 + V a * ψ a ^ 2) + t * (gradSq ψ a / 2 + W a * ψ a ^ 2)) x = gradSq ψ x / 2 + (fun x => (1 - t) * V x + t * W x) x * ψ x ^ 2 -/ ring)

/-! ## Questions -/

/-- The amplitudes of "yes" and "no". -/
noncomputable def question (θ : Config d N → ℝ) : Bool → Config d N → ℝ
  | true => fun x => sin (θ x)
  | false => fun x => cos (θ x)

/-- The recoil of a question is half the squared gradient of its angle. -/
theorem isMeasurement_question {θ : Config d N → ℝ} (hθ : IsSmooth θ) {g : ℝ}
    (le : ∀ x, gradSq θ x ≤ g) :
    IsMeasurement (question θ) ∧ ∀ x, recoil (question θ) x = gradSq θ x / 2 := by
  have eq (x) : recoil (question θ) x = gradSq θ x / 2 := by
    simp [recoil, question, gradSq_comp hθ (hasDerivAt_cos _), gradSq_comp hθ (hasDerivAt_sin _),
      ← add_div, ← add_mul]
  have := hθ.continuous_fderiv (by simp)
  --> this : Continuous (fderiv ℝ θ)
  exact ⟨⟨Bool.rec hθ.cos hθ.sin, by simp [question], funext eq ▸ .div_const
    ⟨by unfold gradSq; fun_prop, g, fun x => (norm_of_nonneg (gradSq_nonneg θ x)).trans_le (le x)⟩
      2⟩, eq⟩

theorem gradSq_sum_particles {f : Fin N → Point d → ℝ} {f' : Fin N → Point d →L[ℝ] ℝ}
    {x : Config d N} (h : ∀ j, HasFDerivAt (f j) (f' j) (x j)) (J : Finset (Fin N)) :
    gradSq (fun x => ∑ j ∈ J, f j (x j)) x = ∑ j ∈ J, ‖f' j‖ ^ 2 := by
  have chain : fderiv ℝ (fun x : Config d N => ∑ j ∈ J, f j (x j)) x = _ :=
    (HasFDerivAt.fun_sum fun j _ => (h j).comp x (hasFDerivAt_apply j x)).fderiv
  --> chain : fderiv ℝ (fun x => ∑ j ∈ J, f j (x j)) x = ∑ i ∈ J, f' i ∘SL ContinuousLinearMap.proj i
  simp [gradSq, chain, (EuclideanSpace.basisFun _ ℝ).norm_dual, axis, Pi.single_apply, apply_ite]

/-! ## Ramps -/

/-- A little more than the slope that loses a right angle between `r₁` and `r₂`. -/
noncomputable def rampSlope (r₁ r₂ : ℝ) : ℝ := 1.571 / (r₂ - r₁)

/-- An angle that falls from `π / 2` to zero between the radii `r₁` and `r₂`. -/
structure IsRamp (θ : Point d → ℝ) (r₁ r₂ : ℝ) : Prop where
  smooth : IsSmooth θ
  mem (y : Point d) : θ y ∈ Icc 0 (π / 2)
  inside {y : Point d} : ‖y‖ ≤ r₁ → θ y = π / 2
  outside {y : Point d} : r₂ ≤ ‖y‖ → θ y = 0
  slope_le (y : Point d) : ‖fderiv ℝ θ y‖ ≤ rampSlope r₁ r₂

/-- A smooth version of clamping to `[0, π / 2]`. -/
theorem exists_clamp : ∃ φ : ℝ → ℝ, IsSmooth φ ∧ (∀ s, φ s ∈ Icc 0 (π / 2)) ∧
    (∀ s ≤ -1e-5, φ s = 0) ∧ (∀ s ≥ π / 2 + 1e-5, φ s = π / 2) ∧ LipschitzWith 1 φ := by
  obtain ⟨m, hm, low, high, slope, near⟩ := exists_smooth_max 0 (ε := 1e-5) (by norm_num)
  --> m : ℝ → ℝ;  hm : IsSmooth m;  low : ∀ s ≤ 0 - 1e-5, m s = 0;  high : ∀ s ≥ 0 + 1e-5, m s = s
  --> slope : ∀ (s : ℝ), deriv m s ∈ Icc 0 1;  near : ∀ (s : ℝ), m s ∈ Icc (max s 0) (max s 0 + 1e-5)
  have lip : LipschitzWith 1 m := lipschitzWith_of_nnnorm_deriv_le (hm.differentiable (by simp))
    fun s => (abs_of_nonneg (slope s).1).trans_le (slope s).2
  have mono := monotone_of_deriv_nonneg (hm.differentiable (by simp)) fun s => (slope s).1
  --> mono : Monotone m
  have pos (s) := le_of_max_le_right (near s).1
  --> pos : ∀ (s : ℝ), 0 ≤ m s
  have top := high (π / 2) (by linarith [pi_gt_three])
  --> top : m (π / 2) = π / 2
  have half : LipschitzWith 1 fun s => m (π / 2 - s) :=
    .mk_one fun s t => (lip.dist_le_mul _ _).trans_eq (by rw [dist_sub_left]; /-> s t : ℝ  ⊢ ↑1 * dist s t = dist s t -/ exact one_mul _)
  refine ⟨fun s => m (π / 2 - m (π / 2 - s)), hm.comp (contDiff_const.sub (hm.comp (by fun_prop))),
    fun s => ⟨pos _, (mono (sub_le_self _ (pos _))).trans top.le⟩,
    fun s hs => low _ (by linarith [le_of_max_le_left (near (π / 2 - s)).1]),
    fun s hs => by simp [low (π / 2 - s) (by linarith), top], (half.comp half).weaken (by simp)⟩

/-- There is a ramp between any two radii. -/
theorem exists_isRamp (d : ℕ) (pos : 0 ≤ r₁) (lt : r₁ < r₂) :
    ∃ θ : Point d → ℝ, IsRamp θ r₁ r₂ := by
  obtain ⟨φ, hφ, mem, low, high, lip⟩ := exists_clamp
  --> φ : ℝ → ℝ;  hφ : IsSmooth φ;  mem : ∀ (s : ℝ), φ s ∈ Icc 0 (π / 2);  low : ∀ s ≤ -1e-5, φ s = 0
  --> high : ∀ s ≥ π / 2 + 1e-5, φ s = π / 2;  lip : LipschitzWith 1 φ
  have hμ : 0 < rampSlope r₁ r₂ := div_pos (by norm_num) (sub_pos.2 lt)
  have total : rampSlope r₁ r₂ * (r₂ - r₁) = 1.571 := div_mul_cancel₀ _ (sub_pos.2 lt).ne'
  let f (r : ℝ) := π / 2 + 2e-5 - rampSlope r₁ r₂ * (r - r₁)
  have inside {r} (hr : r ≤ r₁) : π / 2 + 1e-5 < f r := by unfold f; /-> ⊢ π / 2 + 1e-5 < π / 2 + 2e-5 - rampSlope r₁ r₂ * (r - r₁) -/ nlinarith
  have slope (r s) : |φ (f r) - φ (f s)| ≤ rampSlope r₁ r₂ * |s - r| := by
    simpa [f, ← mul_sub, abs_of_pos hμ] using lip.norm_sub_le (f r) (f s)
  refine ⟨fun y => φ (f ‖y‖), contDiff_iff_contDiffAt.2 fun y => ?_, fun _ => mem _,
    fun h => high _ (inside h).le, fun h => low _ (by unfold f; /-> y✝ : Point d;  h : r₂ ≤ ‖y✝‖  ⊢ π / 2 + 2e-5 - rampSlope r₁ r₂ * (‖y✝‖ - r₁) ≤ -1e-5 -/ nlinarith [pi_lt_d4]),
    fun y => norm_fderiv_le_of_lip' ℝ hμ.le (.of_forall fun z => ?_)⟩
  --> y : Point d  ⊢ ContDiffAt ℝ (↑⊤) (fun y => φ (f ‖y‖)) y
  · rcases eq_or_ne y 0 with rfl | ne
    --> ⊢ ContDiffAt ℝ (↑⊤) (fun y => φ (f ‖y‖)) 0
    · exact contDiffAt_const.congr_of_eventuallyEq <|
        (((by fun_prop : Continuous (f ‖·‖)).tendsto (0 : Point d)).eventually_const_le
          (inside (by simpa))).mono fun _ => high _
    --> ne : y ≠ 0
    · exact (hφ.comp (f := f) (by fun_prop)).contDiffAt.comp y (contDiffAt_norm ℝ ne)
  --> y z : Point d  ⊢ ‖φ (f ‖z‖) - φ (f ‖y‖)‖ ≤ rampSlope r₁ r₂ * ‖z - y‖
  · grw [norm_eq_abs, slope, abs_sub_comm, abs_norm_sub_norm_le]

namespace IsRamp

variable (h : IsRamp θ r₁ r₂) {y : Point d}
include h

theorem fderiv_inside (hy : ‖y‖ ≤ r₁) : fderiv ℝ θ y = 0 :=
  IsLocalMax.fderiv_eq_zero (.of_forall fun z => (h.mem z).2.trans (h.inside hy).ge)

theorem isMeasurement (i : Fin N) : IsMeasurement (question fun x => θ (x i)) ∧
    ∀ x, recoil (question fun x => θ (x i)) x = ‖fderiv ℝ θ (x i)‖ ^ 2 / 2 := by
  have eq (x : Config d N) :=
    gradSq_sum_particles (fun j => (h.smooth.differentiable (by simp) (x j)).hasFDerivAt) {i}
  --> eq : ∀ (x : Config d N), gradSq (fun x => ∑ j ∈ {i}, θ (x j)) x = ∑ j ∈ {i}, ‖fderiv ℝ θ (x j)‖ ^ 2
  simp only [Finset.sum_singleton] at eq
  --> eq : ∀ (x : Config d N), gradSq (fun x => θ (x i)) x = ‖fderiv ℝ θ (x i)‖ ^ 2
  simp only [← eq]
  --> ⊢ … ∧ ∀ (x : Config d N), … = gradSq (fun x => θ (x i)) x / 2
  exact isMeasurement_question (h.smooth.comp (by fun_prop)) fun x => by grw [eq, h.slope_le]

end IsRamp

end Jellium.Crystal

end Crystal.Localisation

section Crystal.Spotting

/-! # Spotting a particle

A particle can be told from all others if we know a point `z` to which it is the nearest. So we
choose `z` at random, and ask very gently whether the particle's Gaussian weight about `z` exceeds
those of all others together. Both the chance of "yes" and the recoil are then at most as bad as
for a lone particle, plus a term for each neighbour. To average that term over `z`, reflect `z` so
that the two particles change places.

The weight is `exp (-a * ‖y - z‖ ^ 2)`, and the unit of energy is `a`. While the particle has not
been told apart, our inequality needs an extra energy, the *surcharge*, which a "yes" earns back. We
suppose that this is at least `9 / 4`. For a lone particle each "yes" costs the recoil `1`, and so
makes a profit of `5 / 4`. Smoothing the question leaves `1.2482` of that. -/

open MeasureTheory Set Function Real Metric

namespace Jellium.Crystal

variable {N : ℕ} {a b : ℝ}

/-! ## At one point

Here `u` and `v` are the exponents of the weights, and the unit of energy is `a`. -/

/-- The earnings less the recoil, for a lone particle. -/
noncomputable def profit (u : ℝ) : ℝ := (9 / 4 - 2 * u) * exp (-u) ^ 2

/-- How much of that a neighbour may spoil. -/
noncomputable def spoil (u v : ℝ) : ℝ :=
  if u < v then 9 / 2 * (exp (-u) * exp (-v)) - profit v else max (profit u) 0

theorem profit_le {u v : ℝ} (hv : 0 ≤ v) (le : u ≤ v) :
    profit v ≤ 9 / 4 * (exp (-u) * exp (-v)) := by
  rw [profit, sq]
  --> ⊢ (9 / 4 - 2 * v) * (rexp (-v) * rexp (-v)) ≤ 9 / 4 * (rexp (-u) * rexp (-v))
  gcongr
  --> ⊢ 9 / 4 - 2 * v ≤ 9 / 4
  linarith

theorem spoil_nonneg (u : ℝ) {v : ℝ} (hv : 0 ≤ v) : 0 ≤ spoil u v := by
  unfold spoil
  --> ⊢ 0 ≤ if u < v then 9 / 2 * (rexp (-u) * rexp (-v)) - profit v else max (profit u) 0
  split_ifs with lt
  --> lt : u < v  ⊢ 0 ≤ 9 / 2 * (rexp (-u) * rexp (-v)) - profit v
  exacts [by linarith [profit_le hv lt.le, mul_pos (exp_pos (-u)) (exp_pos (-v))], le_max_right ..]

/-- For a point and its reflection together, the bound is a sum of two Gaussians about the
midpoint. -/
theorem spoil_add_spoil {u v : ℝ} (hu : 0 ≤ u) (hv : 0 ≤ v) :
    spoil u v + spoil v u ≤ 9 / 2 * exp (-(u + v)) + 0.24 * exp (-((u + v) / 2)) := by
  wlog le : u ≤ v
  --> this : ∀ {u v : ℝ}, 0 ≤ u → 0 ≤ v → u ≤ v → spoil u v + spoil v u ≤ 9 / 2 * rexp (-(u + v)) + 0.24 * rexp (-((u + v) / 2))
  --> le : ¬u ≤ v
  · simpa only [add_comm] using this hv hu (le_of_not_ge le)
  --> le : u ≤ v
  have small : -profit v ≤ 0.24 * exp (-((u + v) / 2)) := by
    have : 2 * v - 9 / 4 ≤ 0.24 * exp v := by
      have large := sum_le_exp_of_nonneg (x := 17 / 8) (by norm_num) 8
      --> large : ∑ i ∈ Finset.range 8, (17 / 8) ^ i / ↑i.factorial ≤ rexp (17 / 8)
      grw [← sub_add_cancel v (17 / 8), exp_add, ← large]
      --> ⊢ 2 * (v - 17 / 8 + 17 / 8) - 9 / 4 ≤ 0.24 * (rexp (v - 17 / 8) * ∑ i ∈ Finset.range 8, (17 / 8) ^ i / ↑i.factorial)
      norm_num [Finset.sum_range_succ, Nat.factorial]
      --> ⊢ 2 * v ≤ 6 / 25 * (rexp (v - 17 / 8) * (88357083433 / 10569646080)) + 9 / 4
      linarith [add_one_le_exp (v - 17 / 8), exp_pos (v - 17 / 8)]
    grw [profit, ← neg_mul, neg_sub, this, le, add_self_div_two, exp_neg]
    --> ⊢ 0.24 * rexp v * (rexp v)⁻¹ ^ 2 ≤ 0.24 * (rexp v)⁻¹
    exact le_of_eq (by field)
  have := exp_pos (-((u + v) / 2))
  --> this : 0 < rexp (-((u + v) / 2))
  have := mul_pos (exp_pos (-u)) (exp_pos (-v))
  --> this : 0 < rexp (-u) * rexp (-v)
  have := profit_le hv le
  --> this : profit v ≤ 9 / 4 * (rexp (-u) * rexp (-v))
  rw [neg_add, exp_add]
  --> ⊢ spoil u v + spoil v u ≤ 9 / 2 * (rexp (-u) * rexp (-v)) + 0.24 * rexp (-((u + v) / 2))
  rcases le.eq_or_lt with rfl | lt <;> simp only [spoil, max_def] <;> split_ifs <;> linarith

/-- The neighbours spoil at most the sum of what each would. -/
theorem le_sum_spoil {ι : Type*} (J : Finset ι) {u : ℝ} {v : ι → ℝ} (hu : 0 ≤ u)
    (hv : ∀ j, 0 ≤ v j) :
    letI F := exp (-u) - ∑ j ∈ J, exp (-v j)
    (if 0 < F then 2 * (u * exp (-u) ^ 2 + ∑ j ∈ J, v j * exp (-v j) ^ 2) - 9 / 4 * F ^ 2 else 0) ≤
      ∑ j ∈ J, spoil u (v j) - profit u := by
  by_cases! nearer : ∃ j ∈ J, v j ≤ u
  -- If a neighbour is nearer, then the answer is "no", and that neighbour alone spoils all the
  -- profit.
  --> nearer : ∃ j ∈ J, v j ≤ u
  · obtain ⟨j, hj, le⟩ := nearer
    --> j : ι;  hj : j ∈ J;  le : v j ≤ u
    rw [ite_eq_right, sub_nonneg]
    --> ⊢ profit u ≤ ∑ j ∈ J, spoil u (v j)
    · exact (J.single_le_sum (fun j _ => spoil_nonneg u (hv j)) hj).trans'
        (by simp [spoil, le.not_gt])
    --> ⊢ ¬0 < rexp (-u) - ∑ j ∈ J, rexp (-v j)
    · grw [not_lt, sub_nonpos, ← le]
      --> ⊢ rexp (-v j) ≤ ∑ j ∈ J, rexp (-v j)
      exact J.single_le_sum (fun j _ => exp_nonneg (-v j)) hj
  --> nearer : ∀ j ∈ J, u < v j
  have total : ∑ j ∈ J, spoil u (v j) = 9 / 2 * exp (-u) * ∑ j ∈ J, exp (-v j) -
      9 / 4 * ∑ j ∈ J, exp (-v j) ^ 2 + 2 * ∑ j ∈ J, v j * exp (-v j) ^ 2 := by
    simp only [Finset.mul_sum, ← Finset.sum_sub_distrib, ← Finset.sum_add_distrib]
    --> ⊢ ∑ j ∈ J, spoil u (v j) = ∑ x ∈ J, (9 / 2 * rexp (-u) * rexp (-v x) - 9 / 4 * rexp (-v x) ^ 2 + 2 * (v x * rexp (-v x) ^ 2))
    exact Finset.sum_congr rfl fun j hj => by rw [spoil, ite_eq_left (nearer j hj), profit]; /-> j : ι;  hj : j ∈ J  ⊢ 9 / 2 * (rexp (-u) * rexp (-v j)) - (9 / 4 - 2 * v j) * rexp (-v j) ^ 2 = 9 / 2 * rexp (-u) * rexp (-v j) - 9 / 4 * rexp (-v j) ^ 2 + 2 * (v j * rexp (-v j) ^ 2) -/ ring
  rw [total, profit]
  --> ⊢ … ≤ 9 / 2 * rexp (-u) * ∑ j ∈ J, rexp (-v j) - 9 / 4 * ∑ j ∈ J, rexp (-v j) ^ 2 + 2 * ∑ j ∈ J, v j * rexp (-v j) ^ 2 - (9 / 4 - 2 * u) * rexp (-u) ^ 2
  split_ifs with pos
  --> pos : 0 < rexp (-u) - ∑ j ∈ J, rexp (-v j)
  --> ⊢ 2 * (u * rexp (-u) ^ 2 + ∑ j ∈ J, v j * rexp (-v j) ^ 2) - 9 / 4 * (rexp (-u) - ∑ j ∈ J, rexp (-v j)) ^ 2 ≤ 9 / 2 * rexp (-u) * ∑ j ∈ J, rexp (-v j) - 9 / 4 * ∑ j ∈ J, rexp (-v j) ^ 2 + 2 * ∑ j ∈ J, v j * rexp (-v j) ^ 2 - (9 / 4 - 2 * u) * rexp (-u) ^ 2
  · linarith [J.sum_sq_le_sq_sum_of_nonneg fun j _ => exp_nonneg (-v j)]
  --> pos : ¬0 < rexp (-u) - ∑ j ∈ J, rexp (-v j)
  --> ⊢ 0 ≤ 9 / 2 * rexp (-u) * ∑ j ∈ J, rexp (-v j) - 9 / 4 * ∑ j ∈ J, rexp (-v j) ^ 2 + 2 * ∑ j ∈ J, v j * rexp (-v j) ^ 2 - (9 / 4 - 2 * u) * rexp (-u) ^ 2
  · have : ∑ j ∈ J, exp (-v j) ^ 2 ≤ exp (-u) * ∑ j ∈ J, exp (-v j) :=
      J.mul_sum _ (exp _) ▸ Finset.sum_le_sum fun j hj => by grw [sq, nearer j hj]
    linarith [J.sum_nonneg fun j _ => mul_nonneg (hv j) (sq_nonneg (exp (-v j))),
      mul_nonneg hu (sq_nonneg (exp (-u))),
      mul_nonpos_of_nonneg_of_nonpos (exp_nonneg (-u)) (not_lt.1 pos)]

/-- A smooth angle that is nearly `max s 0 / 100`. -/
theorem exists_gentle : ∃ φ : ℝ → ℝ, IsSmooth φ ∧ (∀ s ≤ 0, φ s = 0 ∧ deriv φ s = 0) ∧
    (∀ s, deriv φ s ^ 2 ≤ 1e-4) ∧ ∀ s ∈ Icc 0 1, 1e-4 * (s ^ 2 - 4e-4 * s) ≤ sin (φ s) ^ 2 := by
  obtain ⟨m, hm, low, -, slope, near⟩ := exists_smooth_max 1e-4 (ε := 1e-4) (by norm_num)
  --> m : ℝ → ℝ;  hm : IsSmooth m;  low : ∀ s ≤ 1e-4 - 1e-4, m s = 1e-4
  --> slope : ∀ (s : ℝ), deriv m s ∈ Icc 0 1;  near : ∀ (s : ℝ), m s ∈ Icc (max s 1e-4) (max s 1e-4 + 1e-4)
  have above (s) := max_le_iff.1 (near s).1
  --> above : ∀ (s : ℝ), s ≤ m s ∧ 1e-4 ≤ m s
  rw [sub_self] at low
  --> low : ∀ s ≤ 0, m s = 1e-4
  refine ⟨fun s => (m s - 1e-4) / 100, (hm.sub contDiff_const).div_const _, fun s hs => ?_,
    fun s => ?_, fun s hs => ?_⟩
  --> s : ℝ;  hs : s ≤ 0  ⊢ (fun s => (m s - 1e-4) / 100) s = 0 ∧ deriv (fun s => (m s - 1e-4) / 100) s = 0
  · simpa [low s hs] using
      IsLocalMin.deriv_eq_zero (.of_forall fun t => (low s hs).trans_le (above t).2)
  --> s : ℝ  ⊢ deriv (fun s => (m s - 1e-4) / 100) s ^ 2 ≤ 1e-4
  · grw [deriv_div_const, deriv_sub_const, div_pow, pow_le_one₀ (slope s).1 (slope s).2]
    --> ⊢ 1 / 100 ^ 2 ≤ 1e-4
    norm_num
  --> s : ℝ;  hs : s ∈ Icc 0 1  ⊢ 1e-4 * (s ^ 2 - 4e-4 * s) ≤ sin ((fun s => (m s - 1e-4) / 100) s) ^ 2
  · have pos : 0 ≤ (m s - 1e-4) / 100 := by linarith [above s]
    have small : (m s - 1e-4) / 100 ≤ 0.01 := by
      linarith [(near s).2, max_le hs.2 (by norm_num : 1e-4 ≤ (1 : ℝ))]
    have : s - 2e-4 ≤ 100 * sin ((m s - 1e-4) / 100) := by
      linarith [sin_ge_sub_cube pos, pow_le_pow_left₀ pos small 3, above s]
    linarith [mul_le_mul_of_nonneg_left this hs.1, sq_nonneg (100 * sin ((m s - 1e-4) / 100) - s)]

variable {S : Set (Config 2 N)} {V U : Config 2 N → ℝ} {i : Fin N} {J : Finset (Fin N)}

/-- What asking at `z` adds to the energy, in units of `1e-4 * a`. -/
noncomputable def outlay (a : ℝ) (i : Fin N) (J : Finset (Fin N)) (z : Point 2) (x : Config 2 N) :=
  ∑ j ∈ J, spoil (a * ‖x i - z‖ ^ 2) (a * ‖x j - z‖ ^ 2) +
    (9e-4 * exp (-(a * ‖x i - z‖ ^ 2)) - profit (a * ‖x i - z‖ ^ 2))

/-- One question, if the surcharge `U` is waived for a particle that is spotted. -/
theorem exists_formNonneg_outlay (ha : 0 < a) (hi : i ∉ J) (h : FormNonneg S fun x => V x + U x)
    (spotted : ∀ z, FormNonneg {x ∈ S | ∀ j ∈ J, ‖x i - z‖ < ‖x j - z‖} V)
    (large : ∀ x, 9 / 4 * a ≤ U x) : ∃ D : Point 2 → Config 2 N → ℝ, Continuous (uncurry D) ∧
    ∀ z, (FormNonneg S fun x => V x + U x + D z x) ∧
      ∀ x, D z x ∈ Icc (-(9 / 4 * a)) (1e-4 * a * outlay a i J z x) := by
  obtain ⟨φ, hφ, zero, slope, chance⟩ := exists_gentle
  -- The angle is `φ F`, where `F` is the excess of the particle's weight, and `G = |∇ F|²`.
  --> φ : ℝ → ℝ;  hφ : IsSmooth φ;  zero : ∀ s ≤ 0, φ s = 0 ∧ deriv φ s = 0
  --> slope : ∀ (s : ℝ), deriv φ s ^ 2 ≤ 1e-4
  --> chance : ∀ s ∈ Icc 0 1, 1e-4 * (s ^ 2 - 4e-4 * s) ≤ sin (φ s) ^ 2
  let u (z y : Point 2) := a * ‖y - z‖ ^ 2
  let F (z) (x : Config 2 N) := exp (-u z (x i)) - ∑ j ∈ J, exp (-u z (x j))
  let G (z) (x : Config 2 N) := 4 * a * ∑ j ∈ J.cons i hi, u z (x j) * exp (-u z (x j)) ^ 2
  have := hφ.continuous
  --> this : Continuous φ
  have := hφ.continuous_deriv (by simp)
  --> this : Continuous (deriv φ)
  have pos (z x) : 0 ≤ G z x := by positivity
  refine ⟨fun z x => deriv φ (F z x) ^ 2 * G z x / 2 - 9 / 4 * a * sin (φ (F z x)) ^ 2,
    by fun_prop, fun z => ⟨?_, fun x => ⟨?_, ?_⟩⟩⟩
  -- The IMS formula gives the inequality, since a "yes" shows that the particle is the nearest.
  --> z : Point 2
  --> ⊢ FormNonneg S fun x => V x + U x + (fun z x => deriv φ (F z x) ^ 2 * G z x / 2 - 9 / 4 * a * sin (φ (F z x)) ^ 2) z x
  · have hu : IsSmooth (u z) := contDiff_const.mul (.norm_sq ℝ (by fun_prop))
    have hF : IsSmooth (F z) := by unfold F IsSmooth at *; clear_value u; /-> hφ : ContDiff ℝ (↑⊤) φ;  hu : ContDiff ℝ (↑⊤) (u z)  ⊢ ContDiff ℝ ↑⊤ fun x => rexp (-u z (x i)) - ∑ j ∈ J, rexp (-u z (x j)) -/ fun_prop
    have grad (x) : gradSq (fun x => φ (F z x)) x = deriv φ (F z x) ^ 2 * G z x := by
      rw [gradSq_comp hF (hφ.differentiable (by simp) _).hasDerivAt]
      --> ⊢ deriv φ (F z x) ^ 2 * gradSq (F z) x = deriv φ (F z x) ^ 2 * G z x
      congr 1
      --> ⊢ gradSq (F z) x = G z x
      convert gradSq_sum_particles (fun j => (((hasFDerivAt_sub_const (x := x j) z).norm_sq
        |>.const_mul a).fun_neg.exp).const_mul (if j ∈ J then -1 else 1)) (J.cons i hi)
      --> ⊢ F z x✝ = ∑ j ∈ Finset.cons i J hi, (if j ∈ J then -1 else 1) * rexp (-(a * ‖x✝ j - z‖ ^ 2))
      · simp +contextual [F, u, hi, sub_eq_add_neg]
      --> ⊢ G z x = ∑ j ∈ Finset.cons i J hi, ‖(if j ∈ J then -1 else 1) • rexp (-(a * ‖x j - z‖ ^ 2)) • -(a • 2 • (innerSL ℝ) (x j - z) ∘SL ContinuousLinearMap.id ℝ (Point 2))‖ ^ 2
      · refine (Finset.mul_sum ..).trans (Finset.sum_congr rfl fun j _ => ?_)
        --> j : Fin N;  x✝ : j ∈ Finset.cons i J hi  ⊢ 4 * a * (u z (x j) * rexp (-u z (x j)) ^ 2) = …
        simp [-map_sub, apply_ite, norm_smul, RCLike.norm_nsmul ℝ, abs_of_pos ha, u]
        --> ⊢ 4 * a * (a * ‖x j - z‖ ^ 2 * rexp (-(a * ‖x j - z‖ ^ 2)) ^ 2) = (rexp (-(a * ‖x j - z‖ ^ 2)) * (a * (2 * ‖x j - z‖))) ^ 2
        ring
    obtain ⟨asks, kicks⟩ := isMeasurement_question (θ := fun x => φ (F z x)) (hφ.comp hF)
      (g := 1e-4 * (4 * a * ∑ _ ∈ J.cons i hi, 1)) fun x => by
        --> x : Config 2 N  ⊢ gradSq (fun x => φ (F z x)) x ≤ 1e-4 * (4 * a * ∑ x ∈ Finset.cons i J hi, 1)
        grw [grad, slope]
        --> ⊢ 1e-4 * G z x ≤ 1e-4 * (4 * a * ∑ x ∈ Finset.cons i J hi, 1)
        unfold G
        --> ⊢ 1e-4 * (4 * a * ∑ j ∈ Finset.cons i J hi, u z (x j) * rexp (-u z (x j)) ^ 2) ≤ …
        gcongr with j
        --> j : Fin N;  a✝ : j ∈ Finset.cons i J hi  ⊢ u z (x j) * rexp (-u z (x j)) ^ 2 ≤ 1
        rw [← exp_nat_mul, mul_neg, exp_neg, mul_inv_le_iff₀ (exp_pos _)]
        --> ⊢ u z (x j) ≤ 1 * rexp (↑2 * u z (x j))
        push_cast
        --> ⊢ u z (x j) ≤ 1 * rexp (2 * u z (x j))
        linarith [add_one_le_exp (2 * u z (x j)), exp_pos (2 * u z (x j))]
    --> asks : IsMeasurement (question fun x => φ (F z x))
    --> kicks : ∀ (x : Config 2 N), recoil (question fun x => φ (F z x)) x = gradSq (fun x => φ (F z x)) x / 2
    refine (asks.formNonneg (S := S) (V := Bool.rec _ _) (Bool.forall_bool.2
      ⟨h.subset (sep_subset _ _), (spotted z).subset fun x hx => ⟨hx.1, fun j hj => ?_⟩⟩)).mono
      (h.1.add (Continuous.locallyIntegrable (by fun_prop))) le_rfl fun x _ => ?_
    --> x : Config 2 N;  hx : x ∈ {x | x ∈ S ∧ question (fun x => φ (F z x)) true x ≠ 0};  j : Fin N
    --> hj : j ∈ J  ⊢ ‖x i - z‖ < ‖x j - z‖
    · refine not_le.1 fun le => hx.2 ((congrArg sin (zero _ (sub_nonpos.2 ?_)).1).trans sin_zero)
      --> le : ‖x j - z‖ ≤ ‖x i - z‖  ⊢ rexp (-u z (x i)) ≤ ∑ j ∈ J, rexp (-u z (x j))
      exact (J.single_le_sum (fun _ _ => exp_nonneg _) hj).trans' (by unfold u; /-> ⊢ rexp (-(a * ‖x i - z‖ ^ 2)) ≤ rexp (-(a * ‖x j - z‖ ^ 2)) -/ gcongr)
    --> x : Config 2 N;  x✝ : x ∈ S
    --> ⊢ ∑ o, question (fun x => φ (F z x)) o x ^ 2 * Bool.rec (motive := fun x => Config 2 N → ℝ) (fun x => V x + U x) V o x + recoil (question fun x => φ (F z x)) x ≤ …
    · simp only [kicks, grad, Fintype.sum_bool, question, cos_sq']
      --> ⊢ sin (φ (F z x)) ^ 2 * V x + (1 - sin (φ (F z x)) ^ 2) * (V x + U x) + deriv φ (F z x) ^ 2 * G z x / 2 ≤ V x + U x + (deriv φ (F z x) ^ 2 * G z x / 2 - 9 / 4 * a * sin (φ (F z x)) ^ 2)
      linear_combination sin (φ (F z x)) ^ 2 * large x
  --> z : Point 2;  x : Config 2 N
  --> ⊢ -(9 / 4 * a) ≤ (fun z x => deriv φ (F z x) ^ 2 * G z x / 2 - 9 / 4 * a * sin (φ (F z x)) ^ 2) z x
  · linear_combination 9 / 4 * a * sin_sq_le_one (φ (F z x)) + deriv φ (F z x) ^ 2 / 2 * pos z x
  -- The recoil less the earnings is at most the outlay.
  --> z : Point 2;  x : Config 2 N
  --> ⊢ (fun z x => deriv φ (F z x) ^ 2 * G z x / 2 - 9 / 4 * a * sin (φ (F z x)) ^ 2) z x ≤ 1e-4 * a * outlay a i J z x
  · have key := le_sum_spoil J (u := u z (x i)) (v := fun j => u z (x j)) (by positivity)
      fun _ => by positivity
    --> key : (if 0 < rexp (-u z (x i)) - ∑ j ∈ J, rexp (-u z (x j)) then 2 * (u z (x i) * rexp (-u z (x i)) ^ 2 + ∑ j ∈ J, u z (x j) * rexp (-u z (x j)) ^ 2) - 9 / 4 * (rexp (-u z (x i)) - ∑ j ∈ J, rexp (-u z (x j))) ^ 2 else 0) ≤ ∑ j ∈ J, spoil (u z (x i)) (u z (x j)) - profit (u z (x i))
    have le : F z x ≤ exp (-u z (x i)) := sub_le_self _ (by positivity)
    split_ifs at key with yes
    --> yes : 0 < rexp (-u z (x i)) - ∑ j ∈ J, rexp (-u z (x j))
    --> key : 2 * (u z (x i) * rexp (-u z (x i)) ^ 2 + ∑ j ∈ J, u z (x j) * rexp (-u z (x j)) ^ 2) - 9 / 4 * (rexp (-u z (x i)) - ∑ j ∈ J, rexp (-u z (x j))) ^ 2 ≤ ∑ j ∈ J, spoil (u z (x i)) (u z (x j)) - profit (u z (x i))
    · beta_reduce
      --> ⊢ deriv φ (F z x) ^ 2 * G z x / 2 - 9 / 4 * a * sin (φ (F z x)) ^ 2 ≤ 1e-4 * a * outlay a i J z x
      grw [slope, ← chance _ ⟨yes.le, le.trans (exp_le_one_iff.2 (neg_nonpos.2 (by positivity)))⟩]
      --> ⊢ 1e-4 * G z x / 2 - 9 / 4 * a * (1e-4 * ((rexp (-u z (x i)) - ∑ j ∈ J, rexp (-u z (x j))) ^ 2 - 4e-4 * (rexp (-u z (x i)) - ∑ j ∈ J, rexp (-u z (x j))))) ≤ 1e-4 * a * outlay a i J z x
      simp only [G, F, Finset.sum_cons, outlay, u] at key le ⊢
      --> key : 2 * (a * ‖x i - z‖ ^ 2 * rexp (-(a * ‖x i - z‖ ^ 2)) ^ 2 + ∑ x_1 ∈ J, a * ‖x x_1 - z‖ ^ 2 * rexp (-(a * ‖x x_1 - z‖ ^ 2)) ^ 2) - 9 / 4 * (rexp (-(a * ‖x i - z‖ ^ 2)) - ∑ x_1 ∈ J, rexp (-(a * ‖x x_1 - z‖ ^ 2))) ^ 2 ≤ ∑ x_1 ∈ J, spoil (a * ‖x i - z‖ ^ 2) (a * ‖x x_1 - z‖ ^ 2) - profit (a * ‖x i - z‖ ^ 2)
      --> le : rexp (-(a * ‖x i - z‖ ^ 2)) - ∑ x_1 ∈ J, rexp (-(a * ‖x x_1 - z‖ ^ 2)) ≤ rexp (-(a * ‖x i - z‖ ^ 2))
      --> ⊢ (long)
      linear_combination 1e-4 * a * key + 9e-8 * a * le
    --> yes : ¬0 < rexp (-u z (x i)) - ∑ j ∈ J, rexp (-u z (x j))
    --> key : 0 ≤ ∑ j ∈ J, spoil (u z (x i)) (u z (x j)) - profit (u z (x i))
    · simp only [zero (F z x) (not_lt.1 yes), sin_zero, outlay]
      --> ⊢ 0 ^ 2 * G z x / 2 - 9 / 4 * a * 0 ^ 2 ≤ 1e-4 * a * (∑ j ∈ J, spoil (a * ‖x i - z‖ ^ 2) (a * ‖x j - z‖ ^ 2) + (9e-4 * rexp (-(a * ‖x i - z‖ ^ 2)) - profit (a * ‖x i - z‖ ^ 2)))
      linear_combination 1e-4 * a * key + 9e-8 * a * exp_nonneg (-u z (x i))

/-! ## The average over all points -/

/-- The even moments of a Gaussian in the plane. -/
theorem meanLe_gaussian (hb : 0 < b) (c : ℝ) (n : ℕ) (y : Point 2) :
    MeanLe volume (fun z => c * ((‖y - z‖ ^ 2) ^ n * exp (-b * ‖y - z‖ ^ 2)))
      (c * (π / b ^ (n + 1) * n.factorial)) := by
  suffices eq : _ = π / b ^ (n + 1) * n.factorial from
    ⟨.const_mul (.of_integral_ne_zero (eq.trans_ne (by positivity))) c,
      by rw [integral_const_mul, eq]⟩
  --> ⊢ ∫ (a : Point 2), (‖y - a‖ ^ 2) ^ n * rexp (-b * ‖y - a‖ ^ 2) = π / b ^ (n + 1) * ↑n.factorial
  have := Complex.integral_rpow_mul_exp_neg_mul_rpow (q := (2 * n : ℕ)) one_le_two
    (lt_of_lt_of_le (by simp) (Nat.cast_nonneg _)) hb
  --> this : ∫ (x : ℂ), ‖x‖ ^ ↑(2 * n) * rexp (-b * ‖x‖ ^ 2) = 2 * π / 2 * b ^ (-(↑(2 * n) + 2) / 2) * Gamma ((↑(2 * n) + 2) / 2)
  rw [neg_div, show ((2 * n : ℕ) + 2 : ℝ) / 2 = n + 1 by push_cast; ring, Gamma_nat_eq_factorial,
    rpow_neg hb.le, ← Nat.cast_succ, mul_div_cancel_left₀ _ two_ne_zero] at this
  --> this : ∫ (x : ℂ), ‖x‖ ^ ↑(2 * n) * rexp (-b * ‖x‖ ^ 2) = π * (b ^ ↑n.succ)⁻¹ * ↑n.factorial
  rw [integral_sub_left_eq_self fun z : Point 2 => (‖z‖ ^ 2) ^ n * exp (-b * ‖z‖ ^ 2),
    ← integral_comp Complex.orthonormalBasisOneI.repr]
  --> ⊢ ∫ (x : ℂ), (‖Complex.orthonormalBasisOneI.repr x‖ ^ 2) ^ n * rexp (-b * ‖Complex.orthonormalBasisOneI.repr x‖ ^ 2) = π / b ^ (n + 1) * ↑n.factorial
  simpa only [rpow_natCast, rpow_two, pow_mul, LinearIsometryEquiv.norm_map, div_eq_mul_inv]

/-- What a neighbour at the distance `√(s / a)` spoils on average. The first term is exact if there
is no other neighbour. The second pays for the `max` in `spoil`, which lets us add several. -/
noncomputable def crowding (s : ℝ) : ℝ := 9 / 4 * exp (-(s / 2)) + 0.24 * exp (-(s / 4))

/-- By how much one neighbour spoils the spotting, in total over the points `z`. -/
theorem meanLe_spoil (ha : 0 < a) (x y : Point 2) :
    MeanLe volume (fun z => spoil (a * ‖x - z‖ ^ 2) (a * ‖y - z‖ ^ 2))
      (π / (2 * a) * crowding (a * ‖x - y‖ ^ 2)) := by
  set k := fun z => spoil (a * ‖x - z‖ ^ 2) (a * ‖y - z‖ ^ 2)
  --> ⊢ MeanLe volume k (π / (2 * a) * crowding (a * ‖x - y‖ ^ 2))
  have meas : Measurable k := by
    unfold k spoil profit
    --> ⊢ Measurable fun z => if a * ‖x - z‖ ^ 2 < a * ‖y - z‖ ^ 2 then 9 / 2 * (rexp (-(a * ‖x - z‖ ^ 2)) * rexp (-(a * ‖y - z‖ ^ 2))) - (9 / 4 - 2 * (a * ‖y - z‖ ^ 2)) * rexp (-(a * ‖y - z‖ ^ 2)) ^ 2 else max ((9 / 4 - 2 * (a * ‖x - z‖ ^ 2)) * rexp (-(a * ‖x - z‖ ^ 2)) ^ 2) 0
    exact .ite (measurableSet_lt (by fun_prop) (by fun_prop)) (by fun_prop) (by fun_prop)
  have pos (z) : 0 ≤ k z := spoil_nonneg _ (by positivity)
  have both := ((meanLe_gaussian (mul_pos two_pos ha) (9 / 2 * exp (-(a * ‖x - y‖ ^ 2 / 2))) 0
    ((2⁻¹ : ℝ) • (x + y))).add (meanLe_gaussian ha (0.24 * exp (-(a * ‖x - y‖ ^ 2 / 4))) 0
    ((2⁻¹ : ℝ) • (x + y)))).of_le (X := fun z => k z + k (x + y - z))
    (meas.add (meas.comp (by fun_prop))) (fun _ => add_nonneg (pos _) (pos _)) fun z => by
      --> z : Point 2
      --> ⊢ k z + k (x + y - z) ≤ 9 / 2 * rexp (-(a * ‖x - y‖ ^ 2 / 2)) * ((‖2⁻¹ • (x + y) - z‖ ^ 2) ^ 0 * rexp (-(2 * a) * ‖2⁻¹ • (x + y) - z‖ ^ 2)) + 0.24 * rexp (-(a * ‖x - y‖ ^ 2 / 4)) * ((‖2⁻¹ • (x + y) - z‖ ^ 2) ^ 0 * rexp (-a * ‖2⁻¹ • (x + y) - z‖ ^ 2))
      unfold k
      --> ⊢ spoil (a * ‖x - z‖ ^ 2) (a * ‖y - z‖ ^ 2) + spoil (a * ‖x - (x + y - z)‖ ^ 2) (a * ‖y - (x + y - z)‖ ^ 2) ≤ …
      rw [show x - (x + y - z) = -(y - z) by abel, show y - (x + y - z) = -(x - z) by abel,
        norm_neg, norm_neg]
      --> ⊢ … + spoil (a * ‖y - z‖ ^ 2) (a * ‖x - z‖ ^ 2) ≤ …
      refine (spoil_add_spoil (by positivity) (by positivity)).trans_eq ?_
      --> ⊢ 9 / 2 * rexp (-(a * ‖x - z‖ ^ 2 + a * ‖y - z‖ ^ 2)) + 0.24 * rexp (-((a * ‖x - z‖ ^ 2 + a * ‖y - z‖ ^ 2) / 2)) = …
      simp only [pow_zero, one_mul, mul_assoc, ← exp_add]
      --> ⊢ … = 9 / 2 * rexp (-(a * ‖x - y‖ ^ 2 / 2) + -(2 * a) * ‖2⁻¹ • (x + y) - z‖ ^ 2) + 0.24 * rexp (-(a * ‖x - y‖ ^ 2 / 4) + -a * ‖2⁻¹ • (x + y) - z‖ ^ 2)
      congr 3 <;> simp [EuclideanSpace.real_norm_sq_eq] <;> ring
  --> both : MeanLe volume (fun z => k z + k (x + y - z)) (9 / 2 * rexp (-(a * ‖x - y‖ ^ 2 / 2)) * (π / (2 * a) ^ (0 + 1) * ↑(Nat.factorial 0)) + 0.24 * rexp (-(a * ‖x - y‖ ^ 2 / 4)) * (π / a ^ (0 + 1) * ↑(Nat.factorial 0)))
  have int := (both.of_le meas pos fun _ => le_add_of_nonneg_right (pos _)).1
  --> int : Integrable k volume
  have le := both.2
  --> le : ∫ (ω : Point 2), k ω + k (x + y - ω) ≤ 9 / 2 * rexp (-(a * ‖x - y‖ ^ 2 / 2)) * (π / (2 * a) ^ (0 + 1) * ↑(Nat.factorial 0)) + 0.24 * rexp (-(a * ‖x - y‖ ^ 2 / 4)) * (π / a ^ (0 + 1) * ↑(Nat.factorial 0))
  rw [integral_add int (int.comp_sub_left _), integral_sub_left_eq_self k, Nat.factorial_zero] at le
  --> le : (∫ (a : Point 2), k a) + ∫ (x : Point 2), k x ∂volume ≤ … * (π / (2 * a) ^ (0 + 1) * ↑1) + … * (π / a ^ (0 + 1) * ↑1)
  exact ⟨int, by unfold crowding; /-> ⊢ ∫ (ω : Point 2), k ω ≤ π / (2 * a) * (9 / 4 * rexp (-(a * ‖x - y‖ ^ 2 / 2)) + 0.24 * rexp (-(a * ‖x - y‖ ^ 2 / 4))) -/ linear_combination le / 2⟩

/-- The outlay, in total over the points `z`. -/
theorem meanLe_outlay (ha : 0 < a) (x : Config 2 N) : MeanLe volume (outlay a i J · x)
    (π / (2 * a) * (∑ j ∈ J, crowding (a * ‖x i - x j‖ ^ 2) - 1.2482)) := by
  rw [sub_eq_add_neg, mul_add, Finset.mul_sum]
  --> ⊢ MeanLe volume (fun x_1 => outlay a i J x_1 x) (∑ i_1 ∈ J, π / (2 * a) * crowding (a * ‖x i - x i_1‖ ^ 2) + π / (2 * a) * -1.2482)
  refine .add (.sum fun j _ => meanLe_spoil ha _ _) ?_
  --> ⊢ MeanLe volume (fun x_1 => 9e-4 * rexp (-(a * ‖x i - x_1‖ ^ 2)) - profit (a * ‖x i - x_1‖ ^ 2)) (π / (2 * a) * -1.2482)
  have square := meanLe_gaussian (mul_pos two_pos ha)
  --> square : ∀ (c : ℝ) (n : ℕ) (y : Point 2), MeanLe volume (fun z => c * ((‖y - z‖ ^ 2) ^ n * rexp (-(2 * a) * ‖y - z‖ ^ 2))) (c * (π / (2 * a) ^ (n + 1) * ↑n.factorial))
  convert ((meanLe_gaussian ha 9e-4 0 (x i)).add (square (-9 / 4) 0 (x i))).add
    (square (2 * a) 1 (x i)) using 2
  --> x✝ : Point 2
  --> ⊢ 9e-4 * rexp (-(a * ‖x i - x✝‖ ^ 2)) - profit (a * ‖x i - x✝‖ ^ 2) = 9e-4 * ((‖x i - x✝‖ ^ 2) ^ 0 * rexp (-a * ‖x i - x✝‖ ^ 2)) + -9 / 4 * ((‖x i - x✝‖ ^ 2) ^ 0 * rexp (-(2 * a) * ‖x i - x✝‖ ^ 2)) + 2 * a * ((‖x i - x✝‖ ^ 2) ^ 1 * rexp (-(2 * a) * ‖x i - x✝‖ ^ 2))
  · rw [profit, ← exp_nat_mul]
    --> ⊢ 9e-4 * rexp (-(a * ‖x i - x✝‖ ^ 2)) - (9 / 4 - 2 * (a * ‖x i - x✝‖ ^ 2)) * rexp (↑2 * -(a * ‖x i - x✝‖ ^ 2)) = …
    ring_nf
  --> ⊢ π / (2 * a) * -1.2482 = 9e-4 * (π / a ^ (0 + 1) * ↑(Nat.factorial 0)) + -9 / 4 * (π / (2 * a) ^ (0 + 1) * ↑(Nat.factorial 0)) + 2 * a * (π / (2 * a) ^ (1 + 1) * ↑(Nat.factorial 1))
  · norm_num
    --> ⊢ -(π / (2 * a) * (6241 / 5000)) = 9 / 10000 * (π / a) + -(9 / 4 * (π / (2 * a))) + 2 * a * (π / (2 * a) ^ 2)
    field

/-- One question, at a random point in a disc that surely holds the particle. -/
theorem exists_formNonneg_crowding (ha : 0 < a) (hi : i ∉ J) (hV : Measurable V) {C R : ℝ}
    (low : ∀ x, C ≤ V x) (inside : ∀ x ∈ S, ‖x i‖ ≤ R)
    (spotted : ∀ z, FormNonneg {x ∈ S | ∀ j ∈ J, ‖x i - z‖ < ‖x j - z‖} V) :
    ∃ δ > 0, ∀ U, Measurable U → (∀ x, 9 / 4 * a ≤ U x) → (FormNonneg S fun x => V x + U x) →
      FormNonneg S fun x =>
        V x + U x + δ * (∑ j ∈ J, crowding (a * ‖x i - x j‖ ^ 2) - 1.2482) := by
  let B := ball (0 : Point 2) (|R| + √(2 / a))
  have pos : volume B ≠ 0 := (measure_ball_pos _ _ (by positivity)).ne'
  have size := ENNReal.toReal_pos pos measure_ball_lt_top.ne
  --> size : 0 < (volume B).toReal
  have := ProbabilityTheory.cond_isProbabilityMeasure_of_finite pos measure_ball_lt_top.ne
  --> this : IsProbabilityMeasure volume[|B]
  refine ⟨(volume B).toReal⁻¹ * (1e-4 * a * (π / (2 * a))), by positivity, fun U hU large h => ?_⟩
  --> U : Config 2 N → ℝ;  hU : Measurable U;  large : ∀ (x : Config 2 N), 9 / 4 * a ≤ U x
  --> h : FormNonneg S fun x => V x + U x
  --> ⊢ FormNonneg S fun x => V x + U x + (volume B).toReal⁻¹ * (1e-4 * a * (π / (2 * a))) * …
  obtain ⟨D, cont, hD⟩ := exists_formNonneg_outlay ha hi h spotted large
  --> D : Point 2 → Config 2 N → ℝ;  cont : Continuous (uncurry D)
  --> hD : ∀ (z : Point 2), (FormNonneg S fun x => V x + U x + D z x) ∧ ∀ (x : Config 2 N), D z x ∈ Icc (-(9 / 4 * a)) (1e-4 * a * outlay a i J z x)
  refine .average (σ := ProbabilityTheory.cond volume B) (fun z => (hD z).1)
    (.add (by fun_prop) cont.measurable)
    (fun z x => add_le_add_three (low x) (large x) ((hD z).2 x).1)
    (h.1.add (Continuous.locallyIntegrable (by unfold crowding; /-> ⊢ Continuous fun x => … * (∑ j ∈ J, (9 / 4 * rexp (-(a * ‖x i - x j‖ ^ 2 / 2)) + 0.24 * rexp (-(a * ‖x i - x j‖ ^ 2 / 4))) - 1.2482) -/ fun_prop)))
    (.of_forall fun x hx => (MeanLe.const _).add ?_)
  --> x : Config 2 N;  hx : x ∈ S  ⊢ MeanLe volume[|B] (fun x_1 => D x_1 x) (… * …)
  have int : IntegrableOn (D · x) B := ((cont.uncurry_right x).continuousOn.integrableOn_compact
    (isCompact_closedBall ..)).mono_set ball_subset_closedBall
  have total := (meanLe_outlay (i := i) (J := J) ha x).const_mul (y := 1e-4 * a) (by positivity)
  --> total : MeanLe volume (fun ω => 1e-4 * a * outlay a i J ω x) (1e-4 * a * (π / (2 * a) * (∑ j ∈ J, crowding (a * ‖x i - x j‖ ^ 2) - 1.2482)))
  refine ⟨int.smul_measure (ENNReal.inv_ne_top.2 pos), ?_⟩
  --> ⊢ ∫ (ω : Point 2), D ω x ∂volume[|B] ≤ … * …
  rw [ProbabilityTheory.cond, integral_smul_measure, ENNReal.toReal_inv, smul_eq_mul, mul_assoc,
    mul_assoc (_ * a), ← integral_indicator measurableSet_ball]
  --> ⊢ (volume B).toReal⁻¹ * ∫ (x_1 : Point 2), (ball 0 (|R| + √(2 / a))).indicator (fun x_2 => D x_2 x) x_1 ≤ (volume B).toReal⁻¹ * (1e-4 * a * (π / (2 * a) * …))
  refine mul_le_mul_of_nonneg_left (total.2.trans' <| integral_mono
    (int.integrable_indicator measurableSet_ball) total.1 <|
    indicator_le' (fun z _ => ((hD z).2 x).2) fun z far => ?_) (by positivity)
  -- Outside the disc the outlay is nonnegative, so we may integrate it over the whole plane.
  --> z : Point 2;  far : z ∉ ball 0 (|R| + √(2 / a))  ⊢ 0 ≤ 1e-4 * a * outlay a i J z x
  have far : √(2 / a) ≤ ‖x i - z‖ := by
    rw [mem_ball_zero_iff] at far
    --> far : ¬‖z‖ < |R| + √(2 / a)
    linarith [inside x hx, le_abs_self R, norm_le_insert (x i) z]
  rw [sqrt_le_left (norm_nonneg _), div_le_iff₀' ha] at far
  --> far : 2 ≤ a * ‖x i - z‖ ^ 2
  exact mul_nonneg (by positivity) <| add_nonneg
    (J.sum_nonneg fun _ _ => spoil_nonneg _ (by positivity)) <| sub_nonneg.2 <|
    (mul_nonpos_of_nonpos_of_nonneg (by linarith) (sq_nonneg _)).trans (by positivity)

/-- **Many questions** lower the surcharge `c`, except where the particle is crowded. -/
theorem FormNonneg.spot {c C : ℝ} (h : FormNonneg S (V · + c)) (ha : 0 < a) (hi : i ∉ J)
    (hV : Measurable V) (low : ∀ x, C ≤ V x) (large : 2.252 * a ≤ c)
    (spotted : ∀ z, FormNonneg {x ∈ S | ∀ j ∈ J, ‖x i - z‖ < ‖x j - z‖} V) :
    FormNonneg S fun x =>
      V x + c + a / 1000 * (∑ j ∈ J, crowding (a * ‖x i - x j‖ ^ 2) - 1.2482) := by
  let D (x : Config 2 N) := ∑ j ∈ J, crowding (a * ‖x i - x j‖ ^ 2) - 1.2482
  have cont : Continuous D := by unfold D crowding; /-> ⊢ Continuous fun x => ∑ j ∈ J, (9 / 4 * rexp (-(a * ‖x i - x j‖ ^ 2 / 2)) + 0.24 * rexp (-(a * ‖x i - x j‖ ^ 2 / 4))) - 1.2482 -/ fun_prop
  have int := h.1.add (cont.const_mul (a / 1000)).locallyIntegrable
  --> int : LocallyIntegrable ((fun x => V x + c) + fun x => a / 1000 * D x) volume
  refine .of_approx int fun R ε hε => ?_
  --> R ε : ℝ;  hε : ε > 0  ⊢ FormNonneg {x | x ∈ S ∧ ‖x‖ ≤ R} fun x => … + ε
  obtain ⟨δ, hδ, step⟩ := exists_formNonneg_crowding (S := {x ∈ S | ‖x‖ ≤ R}) ha hi hV low
    (fun x hx => (norm_le_pi_norm x i).trans hx.2)
    fun z => (spotted z).subset fun x hx => ⟨hx.1.1, hx.2⟩
  -- Each question gains `δ`, and leaves enough of the surcharge for the next.
  --> δ : ℝ;  hδ : δ > 0
  --> step : ∀ (U : Config 2 N → ℝ), Measurable U → (∀ (x : Config 2 N), 9 / 4 * a ≤ U x) → (FormNonneg {x | x ∈ S ∧ ‖x‖ ≤ R} fun x => V x + U x) → FormNonneg {x | x ∈ S ∧ ‖x‖ ≤ R} fun x => V x + U x + δ * (∑ j ∈ J, crowding (a * ‖x i - x j‖ ^ 2) - 1.2482)
  have repeated (n : ℕ) (hn : n ≤ ⌈a / 1000 / δ⌉₊) :
      FormNonneg {x ∈ S | ‖x‖ ≤ R} fun x => V x + (c + n * δ * D x) := by
    induction n with
    --> hn : 0 ≤ ⌈a / 1000 / δ⌉₊  ⊢ FormNonneg {x | x ∈ S ∧ ‖x‖ ≤ R} fun x => V x + (c + ↑0 * δ * D x)
    | zero => simpa using h.subset (sep_subset _ _)
    | succ n ih =>
      --> ih : n ≤ ⌈a / 1000 / δ⌉₊ → FormNonneg {x | x ∈ S ∧ ‖x‖ ≤ R} fun x => V x + (c + ↑n * δ * D x)
      --> hn : n + 1 ≤ ⌈a / 1000 / δ⌉₊
      --> ⊢ FormNonneg {x | x ∈ S ∧ ‖x‖ ≤ R} fun x => V x + (c + ↑(n + 1) * δ * D x)
      convert step _ (by fun_prop) (fun x => ?_) (ih (by omega)) using 2
      --> x✝ : Config 2 N
      --> ⊢ V x✝ + (c + ↑(n + 1) * δ * D x✝) = V x✝ + (c + ↑n * δ * D x✝) + δ * (∑ j ∈ J, crowding (a * ‖x✝ i - x✝ j‖ ^ 2) - 1.2482)
      · push_cast
        --> ⊢ V x✝ + (c + (↑n + 1) * δ * D x✝) = …
        ring
      --> x : Config 2 N  ⊢ 9 / 4 * a ≤ c + ↑n * δ * D x
      have : 0 - 1.2482 ≤ D x := sub_le_sub_right (by unfold crowding; positivity) _
      grw [← this]
      --> ⊢ 9 / 4 * a ≤ c + ↑n * δ * (0 - 1.2482)
      linarith [(lt_div_iff₀ hδ).1 (Nat.lt_ceil.1 hn)]
  -- That overshoots a little, which a mixture with the original inequality corrects.
  refine ((h.subset (sep_subset _ _)).mix (repeated _ le_rfl)
    ⟨by positivity, div_le_one_of_le₀ (Nat.le_ceil (a / 1000 / δ)) (by positivity)⟩).mono
    (int.add (locallyIntegrable_const ε)) le_rfl fun x _ =>
      le_add_of_le_of_nonneg (le_of_eq ?_) hε.le
  --> x : Config 2 N;  x✝ : x ∈ {x | x ∈ S ∧ ‖x‖ ≤ R}
  --> ⊢ (1 - a / 1000 / δ / ↑⌈a / 1000 / δ⌉₊) * (V x + c) + a / 1000 / δ / ↑⌈a / 1000 / δ⌉₊ * (V x + (c + ↑⌈a / 1000 / δ⌉₊ * δ * D x)) = …
  have : 0 < ⌈a / 1000 / δ⌉₊ := by positivity
  generalize ⌈a / 1000 / δ⌉₊ = n at this
  --> n : ℕ;  this : 0 < n
  --> ⊢ (1 - a / 1000 / δ / ↑n) * (V x + c) + a / 1000 / δ / ↑n * (V x + (c + ↑n * δ * D x)) = …
  unfold D
  --> ⊢ (1 - a / 1000 / δ / ↑n) * (V x + c) + a / 1000 / δ / ↑n * (V x + (c + ↑n * δ * …)) = V x + c + a / 1000 * (∑ j ∈ J, crowding (a * ‖x i - x j‖ ^ 2) - 1.2482)
  field

end Jellium.Crystal

end Crystal.Spotting

section Crystal.Loose

/-! # Freeing one electron from Pauli's principle gains a bounded energy

A loose particle is one that need not be told apart from the others. Suppose that some surcharge
pays for this freedom. We can give the particle a random spin, and try to spot it among those of
that spin. That saves the surcharge, but works badly where it is crowded. Or we can move it by a
random step, which loses some attraction, but saves repulsion where it is crowded. A mixture of the
two gains in every configuration, as long as the surcharge is at least 37.5 times the background's
density. So that much is enough. -/

open MeasureTheory Set Function Real

namespace Jellium.Crystal

variable {d N : ℕ} {spin : Fin N → ZMod 2} {K : Set (Fin N)} {J : Finset (Fin N)}
  {i : Fin N} {ρ h k E : ℝ}

/-- A particle that is always the nearest of its spin to `z` takes part in no exchange. -/
theorem NoExchange.isolate {S : Set (Config d N)} (h : NoExchange spin (K \ {i}) S) (sub : K ⊆ J)
    (s : ZMod 2) (z : Point d) :
    NoExchange (update spin i s) K
      {x ∈ S | ∀ j ∈ (J.erase i).filter (spin · = s), ‖x i - z‖ < ‖x j - z‖} := by
  intro x hx y hy σ moved hσ
  --> x : Config d N;  hx : x ∈ {x | x ∈ S ∧ ∀ j ∈ {x ∈ J.erase i | spin x = s}, ‖x i - z‖ < ‖x j - z‖}
  --> y : Config d N;  hy : y ∈ {x | x ∈ S ∧ ∀ j ∈ {x ∈ J.erase i | spin x = s}, ‖x i - z‖ < ‖x j - z‖}
  --> σ : Equiv.Perm (Fin N);  moved : {i | σ i ≠ i} ⊆ K;  hσ : IsExchange (update spin i s) x y σ  ⊢ σ = 1
  have same := hσ.spin_eq
  --> same : ∀ (i_1 : Fin N), update spin i s (σ i_1) = update spin i s i_1
  have fixed : σ i = i := by
    by_contra ne
    --> ne : ¬σ i = i  ⊢ False
    obtain ⟨j, rfl⟩ := σ.surjective i
    --> j : Fin N;  h : NoExchange spin (K \ {σ j}) S
    --> hx : x ∈ {x | x ∈ S ∧ ∀ j_1 ∈ {x ∈ J.erase (σ j) | spin x = s}, ‖x (σ j) - z‖ < ‖x j_1 - z‖}
    --> hy : y ∈ {x | x ∈ S ∧ ∀ j_1 ∈ {x ∈ J.erase (σ j) | spin x = s}, ‖x (σ j) - z‖ < ‖x j_1 - z‖}
    --> hσ : IsExchange (update spin (σ j) s) x y σ
    --> same : ∀ (i : Fin N), update spin (σ j) s (σ i) = update spin (σ j) s i;  ne : ¬σ (σ j) = σ j
    have back := σ.injective.ne_iff.1 ne
    --> back : σ j ≠ j
    refine (hx.2 _ (Finset.mem_filter.2 ⟨J.mem_erase.2 ⟨ne, sub (moved (σ.injective.ne ne))⟩,
      by simpa [back] using same (σ j)⟩)).not_gt ?_
    --> ⊢ ‖x (σ (σ j)) - z‖ < ‖x (σ j) - z‖
    simpa only [hσ.place_eq] using hy.2 j (Finset.mem_filter.2
      ⟨J.mem_erase.2 ⟨back.symm, sub (moved back)⟩, by simpa [back.symm] using (same j).symm⟩)
  refine h x hx.1 y hy.1 σ (fun j ne => ⟨moved ne, by rintro rfl; /-> j : Fin N;  ne : j ∈ {i | σ i ≠ i};  h : NoExchange spin (K \ {j}) S;  hx : x ∈ {x | x ∈ S ∧ ∀ j_1 ∈ {x ∈ J.erase j | spin x = s}, ‖x j - z‖ < ‖x j_1 - z‖};  hy : y ∈ {x | x ∈ S ∧ ∀ j_1 ∈ {x ∈ J.erase j | spin x = s}, ‖x j - z‖ < ‖x j_1 - z‖};  hσ : IsExchange (update spin j s) x y σ;  same : ∀ (i : Fin N), update spin j s (σ i) = update spin j s i;  fixed : σ j = j  ⊢ False -/ exact ne fixed⟩)
    { hσ with spin_eq j := ?_ }
  --> j : Fin N  ⊢ spin (σ j) = spin j
  rcases eq_or_ne j i with rfl | ne
  --> h : NoExchange spin (K \ {j}) S
  --> hx : x ∈ {x | x ∈ S ∧ ∀ j_1 ∈ {x ∈ J.erase j | spin x = s}, ‖x j - z‖ < ‖x j_1 - z‖}
  --> hy : y ∈ {x | x ∈ S ∧ ∀ j_1 ∈ {x ∈ J.erase j | spin x = s}, ‖x j - z‖ < ‖x j_1 - z‖}
  --> hσ : IsExchange (update spin j s) x y σ
  --> same : ∀ (i : Fin N), update spin j s (σ i) = update spin j s i;  fixed : σ j = j
  exacts [by rw [fixed], by simpa [ne, (σ.injective.ne ne).trans_eq fixed] using same j]

/-- How the energy depends on the position of one particle. -/
theorem weightedEnergy_move (ν : Measure (Point d)) (hi : i ∈ J) (x : Config d N) (t : Point d) :
    weightedEnergy ν (indicator J 1) (x + Pi.single i t) =
      weightedEnergy ν (indicator (J.erase i) 1) x + -chargePotential coulombKernel ν (x i + t) +
        ∑ j ∈ J.erase i, coulombKernel (x i - x j + t) := by
  have restrict (J : Finset (Fin N)) (f : Fin N → ℝ) :
      ∑ j, indicator J 1 j * f j = ∑ j ∈ J, f j := by
    simp [indicator_apply]
  have other {j} (hj : j ∈ J.erase i) : (x + Pi.single i t : Config d N) j = x j := by
    simp [Finset.ne_of_mem_erase hj]
  have swap (j) : coulombKernel (x j - (x i + t)) = coulombKernel (x i - x j + t) := by
    rw [← coulombKernel_neg, neg_sub, add_sub_right_comm]
  simp +contextual only [weightedEnergy, mul_assoc, ← Finset.mul_sum, restrict,
    ← J.add_sum_erase _ hi, other, sub_self, coulombKernel_zero, Finset.sum_add_distrib]
  simp only [Pi.add_apply, Pi.single_eq_same, swap, add_sub_right_comm (x i)]
  ring

/-- The energy of nonnegative charges is bounded below. -/
theorem exists_le_weightedEnergy {ν : Measure (Point d)}
    (hν : BddCont (chargePotential coulombKernel ν)) {κ : Fin N → ℝ} (pos : ∀ i, 0 ≤ κ i) :
    ∃ C, ∀ x, C ≤ weightedEnergy ν κ x := by
  obtain ⟨C, hC⟩ := hν.bounded
  --> C : ℝ;  hC : ∀ (x : Point d), ‖chargePotential coulombKernel ν x‖ ≤ C
  refine ⟨(∑ i, ∑ j, κ i * κ j * 0) / 2 - ∑ i, κ i * C + mutualEnergy coulombKernel ν ν / 2,
    fun x => ?_⟩
  --> x : Config d N
  --> ⊢ (∑ i, ∑ j, κ i * κ j * 0) / 2 - ∑ i, κ i * C + mutualEnergy coulombKernel ν ν / 2 ≤ weightedEnergy ν κ x
  unfold weightedEnergy
  --> ⊢ … ≤ (∑ i, ∑ j, κ i * κ j * coulombKernel (x i - x j)) / 2 - ∑ i, κ i * chargePotential coulombKernel ν (x i) + mutualEnergy coulombKernel ν ν / 2
  gcongr
  --> i : Fin N;  a✝¹ : i ∈ Finset.univ;  j : Fin N;  a✝ : j ∈ Finset.univ  ⊢ 0 ≤ κ i * κ j
  exacts [mul_nonneg (pos _) (pos _), coulombKernel_nonneg _, pos _, le_of_abs_le (hC _)]

/-! ## The step -/

/-- The law of the step. -/
noncomputable def poissonStep (h : ℝ) : Measure (Point 2) :=
  volume.withDensity fun t => .ofReal (poisson h t)

theorem integral_poissonStep (hh : 0 < h) (f : Point 2 → ℝ) :
    ∫ t, f t ∂poissonStep h = ∫ t, poisson h t * f t := by
  rw [poissonStep, integral_withDensity_eq_integral_toReal_smul (by fun_prop) (by simp)]
  --> ⊢ ∫ (x : Point 2), (ENNReal.ofReal (poisson h x)).toReal • f x ∂volume = ∫ (t : Point 2), poisson h t * f t
  simp [poisson_nonneg hh]

theorem isProbabilityMeasure_poissonStep (hh : 0 < h) : IsProbabilityMeasure (poissonStep h) :=
  isProbabilityMeasure_iff_real.2 (by simpa [integral_poisson hh] using integral_poissonStep hh 1)

/-- On average, a step acts like lifting the particle to the height `h`. -/
theorem meanLe_coulombKernel_step (hh : 0 < h) (r : Point 2) :
    MeanLe (poissonStep h) (fun t => coulombKernel (r + t)) (1 / slant h r) :=
  have eq := (integral_poissonStep hh _).trans (integral_poisson_mul_coulombKernel hh r)
  ⟨.of_integral_ne_zero (eq.trans_ne (one_div_pos.2 (slant_pos hh r)).ne'), eq.le⟩

/-- The loss of attraction to the background. -/
theorem meanLe_attraction_step (hh : 0 < h) (hρ : 0 ≤ ρ) {S : Set (Point 2)} (hS : IsCompact S)
    (r : Point 2) :
    MeanLe (poissonStep h) (fun t => -chargePotential coulombKernel (uniformCharge ρ S) (r + t))
      (ρ * (2 * π * h) - chargePotential coulombKernel (uniformCharge ρ S) r) := by
  have := isProbabilityMeasure_poissonStep hh
  --> this : IsProbabilityMeasure (poissonStep h)
  have := isFiniteMeasure_uniformCharge ρ hS
  --> this : IsFiniteMeasure (uniformCharge ρ S)
  have each :=
    integrable_comp_sub_uniformCharge (ρ := ρ) (locallyIntegrable_coulombKernel le_rfl) hS
  --> each : ∀ (r : Point 2), Integrable (fun y => coulombKernel (r - y)) (uniformCharge ρ S)
  have int := ((hasBoundedDensity_uniformCharge ρ S).bddCont_chargePotential le_rfl).integrable
    (P := poissonStep h) (measurable_const_add r)
  --> int : Integrable (fun ω => chargePotential coulombKernel (uniformCharge ρ S) (r + ω)) (poissonStep h)
  have gain : Integrable fun y => coulombKernel y - 1 / slant h y :=
    .of_integral_ne_zero (by rw [integral_coulombKernel_sub_slant hh]; /-> ⊢ 2 * π * h ≠ 0 -/ positivity)
  -- The loss is largest if the background fills the plane.
  have loss := mul_le_mul_of_nonneg_left (setIntegral_le_integral (s := S) (gain.comp_sub_left r) <|
    (Measure.ae_ne _ r).mono fun y ne => sub_nonneg.2 <|
      one_div_le_one_div_of_le (norm_pos_iff.2 (sub_ne_zero.2 ne.symm)) (norm_lt_slant hh _).le)
    hρ
  --> loss : ρ * ∫ (x : Point 2) in S, coulombKernel (r - x) - 1 / slant h (r - x) ≤ ρ * ∫ (x : Point 2), coulombKernel (r - x) - 1 / slant h (r - x)
  have split := integral_sub (each r) (integrable_uniformCharge (gain.comp_sub_left r).integrableOn)
  --> split : ∫ (a : Point 2), coulombKernel (r - a) - (coulombKernel (r - a) - 1 / slant h (r - a)) ∂uniformCharge ρ S = ∫ (a : Point 2), coulombKernel (r - a) ∂uniformCharge ρ S - ∫ (a : Point 2), coulombKernel (r - a) - 1 / slant h (r - a) ∂uniformCharge ρ S
  rw [← integral_uniformCharge hρ,
    integral_sub_left_eq_self (fun y => coulombKernel y - 1 / slant h y) volume,
    integral_coulombKernel_sub_slant hh] at loss
  --> loss : ∫ (y : Point 2), coulombKernel (r - y) - 1 / slant h (r - y) ∂uniformCharge ρ S ≤ ρ * (2 * π * h)
  refine ⟨int.neg, ?_⟩
  --> ⊢ ∫ (ω : Point 2), -chargePotential coulombKernel (uniformCharge ρ S) (r + ω) ∂poissonStep h ≤ ρ * (2 * π * h) - …
  simp only [integral_neg, chargePotential] at int ⊢
  --> int : Integrable (fun ω => ∫ (y : Point 2), coulombKernel (r + ω - y) ∂uniformCharge ρ S) (poissonStep h)
  --> ⊢ -∫ (a : Point 2), ∫ (y : Point 2), coulombKernel (r + a - y) ∂uniformCharge ρ S ∂poissonStep h ≤ ρ * (2 * π * h) - ∫ (y : Point 2), coulombKernel (r - y) ∂uniformCharge ρ S
  rw [integral_integral_swap
      ((integrable_prod_iff (Measurable.aestronglyMeasurable (by fun_prop))).2
        ⟨.of_forall fun t => each (r + t), by
      --> ⊢ Integrable (fun x => ∫ (y : Point 2), ‖uncurry (fun a y => coulombKernel (r + a - y)) (x, y)‖ ∂uniformCharge ρ S) (poissonStep h)
      simpa [abs_of_nonneg (coulombKernel_nonneg _)] using int⟩)]
  --> ⊢ -∫ (y : Point 2), ∫ (x : Point 2), coulombKernel (r + x - y) ∂poissonStep h ∂uniformCharge ρ S ≤ …
  simp only [add_sub_right_comm r, integral_poissonStep hh, integral_poisson_mul_coulombKernel hh,
    sub_sub_cancel] at split ⊢
  --> split : ∫ (a : Point 2), 1 / slant h (r - a) ∂uniformCharge ρ S = …
  --> ⊢ -∫ (y : Point 2), 1 / slant h (r - y) ∂uniformCharge ρ S ≤ …
  linarith

/-! ## The price in the plane -/

/-- The crowding is at most a multiple of the repulsion that a lift by `2` saves. -/
theorem crowding_le {s q : ℝ} (hs : 0 < s) (hq : 0 < q) (eq : q ^ 2 = s ^ 2 + 4) :
    crowding (s ^ 2) ≤ 3.28 * (1 / s - 1 / q) := by
  -- Bound both sides by rational functions of `s ^ 2`. They come closest near `2.09`.
  have gain : 4 / (s ^ 2 * (s ^ 2 + 41 / 4) / 5 + (s ^ 2 + 9 / 4) * (s ^ 2 + 4) / 3) ≤
      1 / s - 1 / q := by
    rw [show 1 / s - 1 / q = 4 / (s ^ 2 * q + s * (s ^ 2 + 4)) by field_simp; /-> ⊢ (q - s) * (s * q + (s ^ 2 + 4)) = q * 4 -/ grind]
    --> ⊢ 4 / (s ^ 2 * (s ^ 2 + 41 / 4) / 5 + (s ^ 2 + 9 / 4) * (s ^ 2 + 4) / 3) ≤ 4 / (s ^ 2 * q + s * (s ^ 2 + 4))
    gcongr 4 / ?_
    --> ⊢ s ^ 2 * q + s * (s ^ 2 + 4) ≤ s ^ 2 * (s ^ 2 + 41 / 4) / 5 + (s ^ 2 + 9 / 4) * (s ^ 2 + 4) / 3
    linear_combination s ^ 2 / 5 * sq_nonneg (q - 5 / 2) + s ^ 2 / 5 * eq +
      (s ^ 2 + 4) / 3 * sq_nonneg (s - 3 / 2)
  grw [← gain]
  --> ⊢ crowding (s ^ 2) ≤ 3.28 * (4 / (s ^ 2 * (s ^ 2 + 41 / 4) / 5 + (s ^ 2 + 9 / 4) * (s ^ 2 + 4) / 3))
  have pos := sq_nonneg s
  --> pos : 0 ≤ s ^ 2
  generalize s ^ 2 = x at pos
  --> x : ℝ;  pos : 0 ≤ x  ⊢ crowding x ≤ 3.28 * (4 / (x * (x + 41 / 4) / 5 + (x + 9 / 4) * (x + 4) / 3))
  have series : 1 + x / 4 + x ^ 2 / 32 + x ^ 3 / 384 ≤ exp (x / 4) := by
    grw [← sum_le_exp_of_nonneg (by positivity) 4]
    --> ⊢ 1 + x / 4 + x ^ 2 / 32 + x ^ 3 / 384 ≤ ∑ i ∈ Finset.range 4, (x / 4) ^ i / ↑i.factorial
    norm_num [Finset.sum_range_succ, Nat.factorial]
    --> ⊢ 1 + x / 4 + x ^ 2 / 32 + x ^ 3 / 384 ≤ 1 + x / 4 + (x / 4) ^ 2 / 2 + (x / 4) ^ 3 / 6
    linarith
  grw [crowding, exp_neg, exp_neg, show x / 2 = (2 : ℕ) * (x / 4) by ring, exp_nat_mul, ← series]
  --> ⊢ 9 / 4 * ((1 + x / 4 + x ^ 2 / 32 + x ^ 3 / 384) ^ 2)⁻¹ + 0.24 * (1 + x / 4 + x ^ 2 / 32 + x ^ 3 / 384)⁻¹ ≤ …
  have near (n) := mul_nonneg (pow_nonneg pos n) (sq_nonneg (x - 2.09))
  --> near : ∀ (n : ℕ), 0 ≤ x ^ n * (x - 2.09) ^ 2
  field_simp
  --> ⊢ 32 * 384 * (9 * 32 * 384 + (((4 + x) * 32 + 4 * x ^ 2) * 384 + 4 * x ^ 3 * 32) * 0.24) * (x * (4 * x + 41) * 3 + 5 * (4 * x + 9) * (x + 4)) ≤ 4 * (((4 + x) * 32 + 4 * x ^ 2) * 384 + 4 * x ^ 3 * 32) ^ 2 * 3.28 * 5 * 3
  linarith [near 0, near 1, near 2, near 3, near 4]

/-- The repulsion that a step saves makes up for the crowding. -/
theorem meanLe_crowding_step (hk : 0 < k) {r : Point 2} (ne : r ≠ 0) :
    MeanLe (poissonStep (2 / k)) (fun t => coulombKernel (r + t))
      (coulombKernel r - k / 3.28 * crowding (k ^ 2 * ‖r‖ ^ 2)) := by
  have hh := div_pos two_pos hk
  --> hh : 0 < 2 / k
  refine (meanLe_coulombKernel_step hh r).trans ?_
  --> ⊢ 1 / slant (2 / k) r ≤ coulombKernel r - k / 3.28 * crowding (k ^ 2 * ‖r‖ ^ 2)
  grw [← mul_pow, crowding_le (by positivity) (mul_pos hk (slant_pos hh r))
    (by rw [mul_pow, slant_sq]; field), coulombKernel]
  --> ⊢ 1 / slant (2 / k) r ≤ 1 / ‖r‖ - k / 3.28 * (3.28 * (1 / (k * ‖r‖) - 1 / (k * slant (2 / k) r)))
  exact le_of_eq (by field)

variable {B : Set (Point 2)} {S : Set (Config 2 N)}

/-- The price of one loose electron among those in `J`. -/
theorem formNonneg_loose (hρ : 0 < ρ) (hB : IsCompact B) (sub : K ⊆ J) (hi : i ∈ J)
    (hS : NoExchange spin (K \ {i}) S) {V : Config 2 N → ℝ}
    (eq : V = (weightedEnergy (uniformCharge ρ B) (indicator J 1) · - E))
    (bound : ∀ (spin : _ → ZMod 2) S, NoExchange spin K S → FormNonneg S V) :
    FormNonneg S (V · + 37.5 * ρ) := by
  obtain ⟨k, hk, width⟩ : ∃ k > 0, ρ = k ^ 2 / 16.6 :=
    ⟨√(16.6 * ρ), by positivity, by rw [sq_sqrt (by positivity)]; /-> ⊢ ρ = 16.6 * ρ / 16.6 -/ ring⟩
  have hh := div_pos two_pos hk
  --> hh : 0 < 2 / k
  have := isFiniteMeasure_uniformCharge ρ hB
  --> this : IsFiniteMeasure (uniformCharge ρ B)
  have := isProbabilityMeasure_poissonStep hh
  --> this : IsProbabilityMeasure (poissonStep (2 / k))
  have hφ := (hasBoundedDensity_uniformCharge ρ B).bddCont_chargePotential le_rfl
  --> hφ : BddCont (chargePotential coulombKernel (uniformCharge ρ B))
  have := hφ.continuous
  --> this : Continuous (chargePotential coulombKernel (uniformCharge ρ B))
  have hV : Measurable V := by rw [eq]; unfold weightedEnergy; /-> ⊢ Measurable fun x => (∑ i, ∑ j, (↑J).indicator 1 i * (↑J).indicator 1 j * coulombKernel (x i - x j)) / 2 - ∑ i, (↑J).indicator 1 i * chargePotential coulombKernel (uniformCharge ρ B) (x i) + mutualEnergy coulombKernel (uniformCharge ρ B) (uniformCharge ρ B) / 2 - E -/ fun_prop
  have int (c) := (bound spin ∅ nofun).1.add (locallyIntegrable_const c)
  --> int : ∀ (c : ℝ), LocallyIntegrable (V + fun x => c) volume
  obtain ⟨C, low⟩ :=
    exists_le_weightedEnergy hφ (indicator_nonneg (s := SetLike.coe J) (f := 1) (by simp))
  --> C : ℝ;  low : ∀ (x : Config 2 N), C ≤ weightedEnergy (uniformCharge ρ B) ((↑J).indicator 1) x
  replace low (x) : C - E ≤ V x := eq ▸ sub_le_sub_right (low x) E
  -- A step costs a constant, and saves a multiple of the crowding.
  have step (c) (x : Config 2 N) (inj : Injective x) :
      MeanLe (poissonStep (2 / k)) (fun t => V (x + Pi.single i t) + c)
        (V x + c + k / 3.28 * (2.4944 - ∑ j ∈ J.erase i, crowding (k ^ 2 * ‖x i - x j‖ ^ 2))) := by
    have stay := weightedEnergy_move (uniformCharge ρ B) hi x 0
    --> stay : weightedEnergy (uniformCharge ρ B) ((↑J).indicator 1) (x + Pi.single i 0) = weightedEnergy (uniformCharge ρ B) ((↑(J.erase i)).indicator 1) x + -chargePotential coulombKernel (uniformCharge ρ B) (x i + 0) + ∑ j ∈ J.erase i, coulombKernel (x i - x j + 0)
    simp only [Pi.single_zero, add_zero] at stay
    --> stay : weightedEnergy (uniformCharge ρ B) ((↑J).indicator 1) x = … + -chargePotential coulombKernel (uniformCharge ρ B) (x i) + ∑ x_1 ∈ J.erase i, coulombKernel (x i - x x_1)
    simp only [eq, weightedEnergy_move _ hi, add_sub_right_comm _ _ E]
    --> ⊢ MeanLe (poissonStep (2 / k)) (fun t => weightedEnergy (uniformCharge ρ B) ((↑(J.erase i)).indicator 1) x - E + -chargePotential coulombKernel (uniformCharge ρ B) (x i + t) + ∑ j ∈ J.erase i, coulombKernel (x i - x j + t) + c) (weightedEnergy (uniformCharge ρ B) ((↑J).indicator 1) x - E + c + …)
    refine ((((MeanLe.const _).add (meanLe_attraction_step hh hρ.le hB _)).add <| .sum fun j hj =>
      meanLe_crowding_step hk (sub_ne_zero.2 (inj.ne (Finset.ne_of_mem_erase hj).symm))).add
      (.const c)).trans ?_
    --> ⊢ … + (ρ * (2 * π * (2 / k)) - chargePotential coulombKernel (uniformCharge ρ B) (x i)) + ∑ t ∈ J.erase i, (coulombKernel (x i - x t) - k / 3.28 * crowding (k ^ 2 * ‖x i - x t‖ ^ 2)) + c ≤ … + …
    rw [Finset.sum_sub_distrib, ← Finset.mul_sum,
      show ρ * (2 * π * (2 / k)) = π * k / 4.15 by rw [width]; /-> ⊢ k ^ 2 / 16.6 * (2 * π * (2 / k)) = π * k / 4.15 -/ field]
    --> ⊢ … + (π * k / 4.15 - …) + (∑ x_1 ∈ J.erase i, coulombKernel (x i - x x_1) - k / 3.28 * ∑ i_1 ∈ J.erase i, crowding (k ^ 2 * ‖x i - x i_1‖ ^ 2)) + c ≤ …
    linear_combination k / 4.15 * pi_lt_d2.le + (2.4944 / 3.28 - 3.15 / 4.15) * hk.le - stay
  -- Some surcharge is certainly enough, and each round lowers it by `δ`.
  let δ := k ^ 2 / (1000 + 1.64 * k) / 1000
  have hδ : 0 < δ := by positivity
  obtain ⟨n, large⟩ := exists_nat_ge ((E - C) / δ)
  --> n : ℕ;  large : (E - C) / δ ≤ ↑n
  suffices ∀ m ≤ n, ∀ S, NoExchange spin (K \ {i}) S → FormNonneg S (V · + (37.5 * ρ + m * δ)) by
    --> this : ∀ m ≤ n, ∀ (S : Set (Config 2 N)), NoExchange spin (K \ {i}) S → FormNonneg S fun x => V x + (37.5 * ρ + ↑m * δ)
    simpa using this 0 n.zero_le S hS
  intro m hm
  --> m : ℕ;  hm : m ≤ n
  induction hm using Nat.decreasingInduction with intro S hS
  | self =>
    --> hS✝ : NoExchange spin (K \ {i}) S✝  ⊢ FormNonneg S fun x => V x + (37.5 * ρ + ↑n * δ)
    rw [div_le_iff₀ hδ] at large
    --> large : E - C ≤ ↑n * δ
    exact formNonneg_of_nonneg (int _) (.of_forall fun x => by linarith [low x])
  | of_succ m _ ih =>
    -- Spotting, with either spin, does the opposite. In the right mixture, the crowding cancels.
    --> hS✝ : NoExchange spin (K \ {i}) S✝;  h✝ : m < n
    --> ih : ∀ (S : Set (Config 2 N)), NoExchange spin (K \ {i}) S → FormNonneg S fun x => V x + (37.5 * ρ + ↑(m + 1) * δ)
    have asked (s) := (ih S hS).spot (i := i) (pow_pos hk 2) (by simp) hV low
      (le_add_of_le_of_nonneg (by rw [width]; norm_num; linarith [sq_nonneg k]) (by positivity))
      fun z => bound _ _ (hS.isolate sub s z)
    --> asked : ∀ (s : ZMod 2), FormNonneg S fun x => V x + (37.5 * ρ + ↑(m + 1) * δ) + k ^ 2 / 1000 * (∑ j ∈ J.erase i with spin j = s, crowding (k ^ 2 * ‖x i - x j‖ ^ 2) - 1.2482)
    have moved := FormNonneg.average (fun t =>
      ((ih _ (hS.translate (t := Pi.single i t) fun k hk => Pi.single_eq_of_ne hk.2 _)).translate
        _).subset (subset_preimage_image _ S))
      (by unfold uncurry Pi.single; fun_prop) (fun _ _ => add_le_add_left (low _) _)
      (by exact (int _).add (Continuous.locallyIntegrable (by unfold crowding; /-> ⊢ Continuous fun x => k / 3.28 * (2.4944 - ∑ j ∈ J.erase i, (9 / 4 * rexp (-(k ^ 2 * ‖x i - x j‖ ^ 2 / 2)) + 0.24 * rexp (-(k ^ 2 * ‖x i - x j‖ ^ 2 / 4)))) -/ fun_prop)))
      (ae_injective_config.mono fun x inj _ => step _ x inj)
    --> moved : FormNonneg S fun x => V x + (37.5 * ρ + ↑(m + 1) * δ) + k / 3.28 * (2.4944 - ∑ j ∈ J.erase i, crowding (k ^ 2 * ‖x i - x j‖ ^ 2))
    convert ((asked 0).mix (asked 1) (t := 1 / 2) (by norm_num)).mix moved
      (t := 1.64 * k / (1000 + 1.64 * k))
      ⟨by positivity, div_le_one_of_le₀ (by simp) (by positivity)⟩ using 2
    --> x✝ : Config 2 N  ⊢ (long)
    rw [← (J.erase i).sum_fiberwise spin, Fintype.sum_eq_add 0 1 zero_ne_one
      fun s ne => absurd ne (by clear * -; revert s; /-> this : IsProbabilityMeasure (poissonStep (2 / k))  ⊢ ∀ (s : ZMod 2), ¬(s ≠ 0 ∧ s ≠ 1) -/ decide)]
    push_cast [δ]
    field

/-- **In flat jellium, each loose electron pays a fixed price.** -/
theorem loosens_flat (hρ : 0 < ρ) (hB : IsCompact B) (Λ : Set (Fin N)) :
    Loosens (uniformCharge ρ B) (37.5 * ρ) Λ := by
  intro K E bound
  --> K : Set (Fin N);  E : ℝ
  --> bound : ∀ (spin : Fin N → ZMod 2) (S : Set (Config 2 N)), NoExchange spin K S → FormNonneg S fun x => weightedEnergy (uniformCharge ρ B) (K.indicator 1) x - E
  --> ⊢ ∀ (spin : Fin N → ZMod 2) (S : Set (Config 2 N)), NoExchange spin (K \ Λ) S → FormNonneg S fun x => weightedEnergy (uniformCharge ρ B) (K.indicator 1) x - (E - 37.5 * ρ * ∑ i, Λ.indicator 1 i)
  lift K to Finset (Fin N) using K.toFinite
  --> K : Finset (Fin N)
  --> bound : ∀ (spin : Fin N → ZMod 2) (S : Set (Config 2 N)), NoExchange spin (↑K) S → FormNonneg S fun x => weightedEnergy (uniformCharge ρ B) ((↑K).indicator 1) x - E
  --> ⊢ ∀ (spin : Fin N → ZMod 2) (S : Set (Config 2 N)), NoExchange spin (↑K \ Λ) S → FormNonneg S fun x => weightedEnergy (uniformCharge ρ B) ((↑K).indicator 1) x - …
  lift Λ to Finset (Fin N) using Λ.toFinite
  --> Λ : Finset (Fin N)
  --> ⊢ ∀ (spin : Fin N → ZMod 2) (S : Set (Config 2 N)), NoExchange spin (↑K \ ↑Λ) S → FormNonneg S fun x => … - (E - 37.5 * ρ * ∑ i, (↑Λ).indicator 1 i)
  rw [Finset.sum_indicator_subset _ Λ.subset_univ]
  --> ⊢ ∀ (spin : Fin N → ZMod 2) (S : Set (Config 2 N)), NoExchange spin (↑K \ ↑Λ) S → FormNonneg S fun x => … - (E - 37.5 * ρ * ∑ i ∈ Λ, 1 i)
  induction Λ using Finset.induction with
  --> ⊢ ∀ (spin : Fin N → ZMod 2) (S : Set (Config 2 N)), NoExchange spin (↑K \ ↑∅) S → FormNonneg S fun x => … - (E - 37.5 * ρ * ∑ i ∈ ∅, 1 i)
  | empty => simpa
  | insert i Λ new ih =>
    --> i : Fin N;  new : i ∉ Λ
    --> ih : ∀ (spin : Fin N → ZMod 2) (S : Set (Config 2 N)), NoExchange spin (↑K \ ↑Λ) S → FormNonneg S fun x => weightedEnergy (uniformCharge ρ B) ((↑K).indicator 1) x - (E - 37.5 * ρ * ∑ i ∈ Λ, 1 i)
    --> ⊢ ∀ (spin : Fin N → ZMod 2) (S : Set (Config 2 N)), NoExchange spin (↑K \ ↑(insert i Λ)) S → FormNonneg S fun x => … - (E - 37.5 * ρ * ∑ i ∈ insert i Λ, 1 i)
    intro spin S hS
    --> spin : Fin N → ZMod 2;  S : Set (Config 2 N);  hS : NoExchange spin (↑K \ ↑(insert i Λ)) S
    simp only [Finset.sum_insert new, Pi.one_apply (i := i), add_comm (1 : ℝ), mul_add_one,
      ← sub_sub, ← sub_add _ _ (37.5 * ρ)]
    --> ⊢ FormNonneg S fun x => … - (E - 37.5 * ρ * ∑ i ∈ Λ, 1 i) + 37.5 * ρ
    rw [Finset.coe_insert, ← union_singleton, ← Set.sdiff_sdiff] at hS
    --> hS : NoExchange spin ((↑K \ ↑Λ) \ {i}) S
    by_cases hi : i ∈ K
    --> hi : i ∈ K
    · exact formNonneg_loose hρ hB sdiff_subset hi hS rfl ih
    --> hi : i ∉ K
    · have free := ih spin S (by simpa [hi] using hS)
      --> free : FormNonneg S fun x => weightedEnergy (uniformCharge ρ B) ((↑K).indicator 1) x - (E - 37.5 * ρ * ∑ i ∈ Λ, 1 i)
      exact free.mono (free.1.add (locallyIntegrable_const _)) le_rfl
        fun _ _ => le_add_of_nonneg_right (by positivity)

end Jellium.Crystal

end Crystal.Loose

/-! # Part 11. The upper bound from an infinite crystal

A periodic random field of displacements, cut down to fit the container, bounds the energy by local
means and an Ewald sum. Finitely many tests at each site exclude all exchanges. `Crystal.State`
defines such a trial state, and `Crystal.Limit` has the main theorem. The sections before them are
electrostatics, and a first reading needs only their definitions.
-/

section Crystal.Lattice

/-! # Counting the sites of a crystal

The crystal's lattice, with the edges `a`, need not be the one with the edges `e` that defines the
container. We count its sites through the volume of their cells. -/

open MeasureTheory Set Filter Metric Function
open scoped Finset Pointwise

namespace Jellium.Crystal

variable {d : ℕ} {a e : Fin d → Point d} {ε : ℝ}

/-- A lattice site, by its coordinates along the edges. -/
abbrev Site (d : ℕ) := Fin d → ℤ

/-- The position of a site of the lattice with edges `a`. -/
noncomputable def sitePos (a : Fin d → Point d) : Site d →+ Point d :=
  .mk' (fun i => cellMap a fun k => i k) fun i j => by simp [← map_add, Pi.add_def]

theorem sitePos_apply (a : Fin d → Point d) (i : Site d) : sitePos a i = ∑ k, (i k : ℝ) • a k := rfl

/-! ## Cells -/

/-- The union of the cells of the sites in `I`. -/
def cells (a : Fin d → Point d) (I : Set (Site d)) : Set (Point d) :=
  cellMap a '' ((fun t k => ⌊t k⌋) ⁻¹' I)

theorem cells_eq_iUnion (a : Fin d → Point d) (I : Set (Site d)) :
    cells a I = ⋃ i ∈ I, cells a {i} := by
  simp only [cells, ← image_iUnion₂, biUnion_preimage_singleton]

theorem exists_near_of_mem_cells {I : Set (Site d)} {y : Point d} (h : y ∈ cells a I) :
    ∃ i ∈ I, dist y (sitePos a i) ≤ ‖cellMap a‖ := by
  obtain ⟨t, ht, rfl⟩ := h
  --> t : Fin d → ℝ;  ht : t ∈ (fun t k => ⌊t k⌋) ⁻¹' I
  --> ⊢ ∃ i ∈ I, dist ((cellMap a) t) ((sitePos a) i) ≤ ‖cellMap a‖
  refine ⟨_, ht, ((cellMap a).dist_le_opNorm ..).trans (mul_le_of_le_one_right (norm_nonneg _) ?_)⟩
  --> ⊢ (dist t fun k => ↑((fun t k => ⌊t k⌋) t k)) ≤ 1
  simp [dist_pi_le_iff, Real.dist_eq, Int.abs_fract, (Int.fract_lt_one _).le]

theorem measurableSet_cells (ha : 0 < cellVolume a) (I : Set (Site d)) :
    MeasurableSet (cells a I) :=
  (measurableEmbedding_cellMap ha).measurableSet_image.2 (.preimage .of_discrete (by fun_prop))

/-- The cells are disjoint translates of one another. -/
theorem restrict_cells (ha : 0 < cellVolume a) (I : Finset (Site d)) : volume.restrict (cells a I) =
    ∑ i ∈ I, (volume.restrict (cells a {0})).map (sitePos a i + ·) := by
  have disjoint (i j : Site d) (ne : i ≠ j) : Disjoint (cells a {i}) (cells a {j}) :=
    disjoint_image_of_injective (cellMap_injective ha) (.preimage _ (by simpa))
  rw [cells_eq_iUnion, Finset.set_biUnion_coe,
    Measure.restrict_biUnion_finset (fun i _ j _ => disjoint i j) fun _ => measurableSet_cells ha _,
    Measure.sum_coe_finset I fun i => volume.restrict (cells a {i})]
  --> ⊢ ∑ i ∈ I, volume.restrict (cells a {i}) = …
  refine Finset.sum_congr rfl fun i _ => ?_
  --> i : Site d;  x✝ : i ∈ I
  --> ⊢ volume.restrict (cells a {i}) = Measure.map (fun x => (sitePos a) i + x) (volume.restrict (cells a {0}))
  rw [← ((measurePreserving_add_left volume (sitePos a i)).restrict_preimage
    (measurableSet_cells ha _)).map_eq]
  --> ⊢ Measure.map (fun x => (sitePos a) i + x) (volume.restrict ((fun x => (sitePos a) i + x) ⁻¹' cells a {i})) = …
  congr 2 with y
  --> y : Point d  ⊢ y ∈ (fun x => (sitePos a) i + x) ⁻¹' cells a {i} ↔ y ∈ cells a {0}
  obtain ⟨t, rfl⟩ : ∃ t, cellMap a t = y := (cellEquiv ha).surjective y
  --> ⊢ (cellMap a) t ∈ (fun x => (sitePos a) i + x) ⁻¹' cells a {i} ↔ (cellMap a) t ∈ cells a {0}
  simp only [cells, mem_preimage, sitePos, AddMonoidHom.mk'_apply, ← (cellMap a).map_add,
    (cellMap_injective ha).mem_set_image]
  --> ⊢ (fun k => ⌊((fun k => ↑(i k)) + t) k⌋) ∈ {i} ↔ (fun k => ⌊t k⌋) ∈ {0}
  simp [funext_iff]

theorem volume_cell (ha : 0 < cellVolume a) : volume (cells a {0}) = .ofReal (cellVolume a) := by
  have cube : (fun (t : Fin d → ℝ) k => ⌊t k⌋) ⁻¹' {0} = univ.pi fun _ => Ico 0 1 := by
    ext
    --> x✝ : Fin d → ℝ  ⊢ x✝ ∈ (fun t k => ⌊t k⌋) ⁻¹' {0} ↔ x✝ ∈ univ.pi fun x => Ico 0 1
    simp [funext_iff]
  --> cube : (fun t k => ⌊t k⌋) ⁻¹' {0} = univ.pi fun x => Ico 0 1
  have := setIntegral_comp_cellMap ha (univ.pi fun _ => Ico 0 1) fun _ => 1
  --> this : ∫ (t : Fin d → ℝ) in univ.pi fun x => Ico 0 1, 1 = (cellVolume a)⁻¹ * ∫ (y : Point d) in ⇑(cellMap a) '' univ.pi fun x => Ico 0 1, 1
  simp only [eq_inv_mul_iff_mul_eq₀ ha.ne', setIntegral_const, Measure.real, Real.volume_pi_Ico,
    sub_zero, ENNReal.ofReal_one, Finset.prod_const_one, ENNReal.toReal_one, smul_eq_mul, mul_one]
    at this
  --> this : cellVolume a = (volume (⇑(cellMap a) '' univ.pi fun x => Ico 0 1)).toReal
  rw [cells, cube, this, ENNReal.ofReal_toReal fun h => by simp [this, h] at ha]

theorem volume_cells (ha : 0 < cellVolume a) (I : Finset (Site d)) :
    volume (cells a I) = .ofReal (#I * cellVolume a) := by
  simpa [Measure.map_apply (measurable_const_add _), volume_cell ha] using
    congr($(restrict_cells ha I) univ)

theorem card_mul_le_volume (ha : 0 < cellVolume a) {I : Finset (Site d)} {S : Set (Point d)}
    (hS : Bornology.IsBounded S) (h : cells a I ⊆ S) : #I * cellVolume a ≤ volume.real S :=
  (ENNReal.ofReal_le_iff_le_toReal hS.measure_lt_top.ne).1 (volume_cells ha I ▸ measure_mono h)

/-- A compact set is covered by finitely many cells that meet it. -/
theorem exists_cover (ha : 0 < cellVolume a) {S : Set (Point d)} (hS : IsCompact S) :
    ∃ I : Finset (Site d),
      S ⊆ cells a I ∧ ∀ i ∈ I, ∃ y ∈ S, dist y (sitePos a i) ≤ ‖cellMap a‖ := by
  have compact := (cellEquiv ha).toHomeomorph.isCompact_preimage.2 hS
  --> compact : IsCompact (⇑(cellEquiv ha).toHomeomorph ⁻¹' S)
  have mono : Monotone fun (t : Fin d → ℝ) k => ⌊t k⌋ := fun _ _ h k => Int.floor_mono (h k)
  obtain ⟨I, hI⟩ := ((mono.map_bddBelow compact.isBounded.bddBelow).finite_of_bddAbove
    (mono.map_bddAbove compact.isBounded.bddAbove)).exists_finset_coe
  --> I : Finset (Fin d → ℤ);  hI : ↑I = (fun t k => ⌊t k⌋) '' ⇑(cellEquiv ha).toHomeomorph ⁻¹' S
  refine ⟨I, fun y hy => ?_, fun i hi => ?_⟩
  --> y : Point d;  hy : y ∈ S  ⊢ y ∈ cells a ↑I
  · obtain ⟨t, rfl⟩ := (cellEquiv ha).surjective y
    --> t : Fin d → ℝ;  hy : (cellEquiv ha) t ∈ S  ⊢ (cellEquiv ha) t ∈ cells a ↑I
    exact ⟨t, hI.ge ⟨t, hy, rfl⟩, rfl⟩
  --> i : Site d;  hi : i ∈ I
  · obtain ⟨t, ht, eq⟩ := hI.le hi
    --> t : Fin d → ℝ;  ht : t ∈ ⇑(cellEquiv ha).toHomeomorph ⁻¹' S;  eq : (fun t k => ⌊t k⌋) t = i
    obtain ⟨_, rfl, near⟩ := exists_near_of_mem_cells (a := a) (I := {i}) ⟨t, eq, rfl⟩
    --> near : dist ((cellMap a) t) ((sitePos a) w✝) ≤ ‖cellMap a‖;  hi : w✝ ∈ I
    --> eq : (fun t k => ⌊t k⌋) t = w✝  ⊢ ∃ y ∈ S, dist y ((sitePos a) w✝) ≤ ‖cellMap a‖
    exact ⟨_, ht, near⟩

/-- A point near a parallelepiped lies in a slightly larger one. -/
theorem exists_margin (he : 0 < cellVolume e) (D : ℝ) : ∃ c ≥ 0, ∀ {s t : ℝ} {y z : Point d},
    y ∈ cellMap e '' Icc (fun _ => s) (fun _ => t) → dist z y ≤ D →
      z ∈ cellMap e '' Icc (fun _ => s - c) fun _ => t + c := by
  obtain ⟨K, hK⟩ : ∃ K, AntilipschitzWith K (cellEquiv he) := ⟨_, (cellEquiv he).antilipschitzWith⟩
  refine ⟨K * |D|, by positivity, ?_⟩
  --> ⊢ ∀ {s t : ℝ} {y z : Point d}, … → dist z y ≤ D → z ∈ ⇑(cellMap e) '' Icc (fun x => s - ↑K * |D|) fun x => t + ↑K * |D|
  rintro s t _ z ⟨y, hy, rfl⟩ hz
  --> s t : ℝ;  z : Point d;  y : Fin d → ℝ;  hy : y ∈ Icc (fun x => s) fun x => t
  --> hz : dist z ((cellMap e) y) ≤ D
  obtain ⟨z, rfl⟩ := (cellEquiv he).surjective z
  --> z : Fin d → ℝ;  hz : dist ((cellEquiv he) z) ((cellMap e) y) ≤ D
  --> ⊢ (cellEquiv he) z ∈ ⇑(cellMap e) '' Icc (fun x => s - ↑K * |D|) fun x => t + ↑K * |D|
  have near (k) : |z k - y k| ≤ K * |D| := (dist_le_pi_dist z y k).trans <|
    (hK.le_mul_dist z y).trans (mul_le_mul_of_nonneg_left (le_abs.2 (.inl hz)) K.2)
  exact ⟨z, ⟨fun k => by linarith [hy.1 k, (abs_le.1 (near k)).1],
    fun k => by linarith [hy.2 k, (abs_le.1 (near k)).2]⟩, rfl⟩

/-! ## Sites in the container -/

/-- The background's charge in a cell of the crystal. -/
noncomputable def filling (a e : Fin d → Point d) : ℝ := cellVolume a / cellVolume e

/-- The site is near enough to the container that its cell might meet it. -/
def Touches (a e : Fin d → Point d) (n : ℕ) (i : Site d) : Prop :=
  ∃ y ∈ container e n, dist y (sitePos a i) ≤ ‖cellMap a‖

theorem eventually_mul_sqrt_le [NeZero d] (c : ℝ) (hε : 0 < ε) :
    ∀ᶠ n : ℕ in atTop, c * √(n ^ d) ≤ ε * n ^ d := by
  filter_upwards [((Real.tendsto_sqrt_atTop.comp ((tendsto_pow_atTop (NeZero.ne d)).comp
    tendsto_natCast_atTop_atTop)).const_mul_atTop hε).eventually_ge_atTop c] with n hn
  --> n : ℕ;  hn : c ≤ ε * ((fun x => √x) ∘ (fun x => x ^ d) ∘ Nat.cast) n
  grw [hn]
  --> ⊢ ε * ((fun x => √x) ∘ (fun x => x ^ d) ∘ Nat.cast) n * √(↑n ^ d) ≤ ε * ↑n ^ d
  simp [mul_assoc]

/-- Only `O(N / n)` sites are near the boundary. -/
theorem exists_card_rim_le (ha : 0 < cellVolume a) (he : 0 < cellVolume e) (D : ℝ) :
    ∃ C ≥ (0 : ℝ), ∀ᶠ n : ℕ in atTop, ∀ I : Finset (Site d), (∀ i ∈ I, Touches a e n i) →
      (∀ i ∈ I, ∃ z ∉ container e n, dist z (sitePos a i) ≤ D) → #I ≤ C * n ^ (d - 1) := by
  obtain ⟨c, hc, margin⟩ := exists_margin he (max ‖cellMap a‖ D + ‖cellMap a‖)
  --> c : ℝ;  hc : c ≥ 0
  --> margin : ∀ {s t : ℝ} {y z : Point d}, (y ∈ ⇑(cellMap e) '' Icc (fun x => s) fun x => t) → dist z y ≤ max ‖cellMap a‖ D + ‖cellMap a‖ → z ∈ ⇑(cellMap e) '' Icc (fun x => s - c) fun x => t + c
  refine ⟨cellVolume e * (4 * c * d * 2 ^ (d - 1)) / cellVolume a, by positivity, ?_⟩
  --> ⊢ ∀ᶠ (n : ℕ) in atTop, ∀ (I : Finset (Site d)), (∀ i ∈ I, Touches a e n i) → … → ↑(#I) ≤ cellVolume e * (4 * c * ↑d * 2 ^ (d - 1)) / cellVolume a * ↑n ^ (d - 1)
  filter_upwards [tendsto_natCast_atTop_atTop.eventually_ge_atTop (2 * c)] with n hn I inner outer
  --> n : ℕ;  hn : 2 * c ≤ ↑n;  I : Finset (Site d);  inner : ∀ i ∈ I, Touches a e n i
  --> outer : ∀ i ∈ I, ∃ z ∉ container e n, dist z ((sitePos a) i) ≤ D
  let cube (s t : ℝ) := cellMap e '' Icc (fun _ => s) fun _ => t
  have compact (s t) : IsCompact (cube s t) := isCompact_Icc.image (cellMap e).continuous
  -- Their cells lie between a slightly smaller container and a slightly larger one.
  have := card_mul_le_volume ha (I := I) (S := cube (0 - c) (n + c) \ cube c (n - c))
    ((compact ..).isBounded.subset sdiff_subset) fun x hx => by
      --> x : Point d;  hx : x ∈ cells a ↑I  ⊢ x ∈ cube (0 - c) (↑n + c) \ cube c (↑n - c)
      obtain ⟨i, hi, near⟩ := exists_near_of_mem_cells hx
      --> i : Site d;  hi : i ∈ ↑I;  near : dist x ((sitePos a) i) ≤ ‖cellMap a‖
      obtain ⟨y, inside, hy⟩ := inner i hi
      --> y : Point d;  inside : y ∈ container e n;  hy : dist y ((sitePos a) i) ≤ ‖cellMap a‖
      obtain ⟨z, outside, hz⟩ := outer i hi
      --> z : Point d;  outside : z ∉ container e n;  hz : dist z ((sitePos a) i) ≤ D
      refine ⟨margin inside ?_, fun core => outside ?_⟩
      --> ⊢ dist x y ≤ max ‖cellMap a‖ D + ‖cellMap a‖
      · exact (dist_triangle_right ..).trans (add_le_add (le_max_of_le_left near) hy)
      --> core : x ∈ cube c (↑n - c)  ⊢ z ∈ container e n
      · have :=
          margin core ((dist_triangle_right ..).trans (add_le_add (le_max_of_le_right hz) near))
        --> this : z ∈ ⇑(cellMap e) '' Icc (fun x => c - c) fun x => ↑n - c + c
        rwa [sub_self, sub_add_cancel] at this
  --> this : ↑(#I) * cellVolume a ≤ volume.real (cube (0 - c) (↑n + c) \ cube c (↑n - c))
  rw [measureReal_sdiff (image_mono (Icc_subset_Icc (fun _ => by linarith) fun _ => by linarith))
    (compact ..).measurableSet (compact ..).measure_ne_top,
    volume_image_cellMap_cube he (by linarith), volume_image_cellMap_cube he (by linarith),
    ← mul_sub] at this
  --> this : ↑(#I) * cellVolume a ≤ cellVolume e * ((↑n + c - (0 - c)) ^ d - (↑n - c - c) ^ d)
  grw [div_mul_eq_mul_div, le_div_iff₀ ha, this, le_abs_self (_ ^ d - _), abs_pow_sub_pow_le,
    mul_assoc (cellVolume e), mul_assoc (4 * c * d), ← mul_pow]
  --> ⊢ cellVolume e * (|↑n + c - (0 - c) - (↑n - c - c)| * ↑d * max |↑n + c - (0 - c)| |↑n - c - c| ^ (d - 1)) ≤ cellVolume e * (4 * c * ↑d * (2 * ↑n) ^ (d - 1))
  gcongr _ * (?_ * _ * ?_ ^ _) <;> grind

/-- The neighbours of the sites in the container are hardly more numerous than these. -/
theorem eventually_card_add_le (ha : 0 < cellVolume a) (he : 0 < cellVolume e) (W : Finset (Site d))
    (hε : 0 < ε) :
    ∀ᶠ n : ℕ in atTop, ∀ I : Finset (Site d),
      (∀ i ∈ I, Touches a e n i) → #(I + W) * filling a e ≤ (1 + ε) * n ^ d := by
  obtain ⟨D, hD⟩ := (W.finite_toSet.image (‖sitePos a ·‖)).bddAbove
  --> D : ℝ;  hD : D ∈ upperBounds ((fun x => ‖(sitePos a) x‖) '' ↑W)
  obtain ⟨c, hc, margin⟩ := exists_margin he (‖cellMap a‖ + D + ‖cellMap a‖)
  --> c : ℝ;  hc : c ≥ 0
  --> margin : ∀ {s t : ℝ} {y z : Point d}, (y ∈ ⇑(cellMap e) '' Icc (fun x => s) fun x => t) → dist z y ≤ ‖cellMap a‖ + D + ‖cellMap a‖ → z ∈ ⇑(cellMap e) '' Icc (fun x => s - c) fun x => t + c
  have lim := ((tendsto_const_div_atTop_nhds_zero_nat (2 * c)).const_add 1).pow d
  --> lim : Tendsto (fun x => (1 + 2 * c / ↑x) ^ d) atTop (nhds ((1 + 0) ^ d))
  filter_upwards [lim.eventually_le_const (u := 1 + ε) (by simpa), eventually_gt_atTop 0]
    with n small hn I hI
  --> n : ℕ;  small : (1 + 2 * c / ↑n) ^ d ≤ 1 + ε;  hn : 0 < n;  I : Finset (Site d)
  --> hI : ∀ i ∈ I, Touches a e n i
  have := card_mul_le_volume ha (I := I + W) (isCompact_Icc.image (cellMap e).continuous).isBounded
    (S := cellMap e '' Icc (fun _ => 0 - c) fun _ => n + c) fun y hy => by
      --> y : Point d;  hy : y ∈ cells a ↑(I + W)  ⊢ y ∈ ⇑(cellMap e) '' Icc (fun x => 0 - c) fun x => ↑n + c
      obtain ⟨_, mem, near⟩ := exists_near_of_mem_cells hy
      --> w✝ : Site d;  mem : w✝ ∈ ↑(I + W);  near : dist y ((sitePos a) w✝) ≤ ‖cellMap a‖
      obtain ⟨i, hi, j, hj, rfl⟩ := Finset.mem_add.1 mem
      --> i : Site d;  hi : i ∈ I;  j : Site d;  hj : j ∈ W;  mem : i + j ∈ ↑(I + W)
      --> near : dist y ((sitePos a) (i + j)) ≤ ‖cellMap a‖
      obtain ⟨z, inside, hz⟩ := hI i hi
      --> z : Point d;  inside : z ∈ container e n;  hz : dist z ((sitePos a) i) ≤ ‖cellMap a‖
      exact margin inside ((dist_triangle4 ..).trans
        (add_le_add_three near (by simpa using hD ⟨j, hj, rfl⟩) ((dist_comm ..).trans_le hz)))
  --> this : ↑(#(I + W)) * cellVolume a ≤ volume.real (⇑(cellMap e) '' Icc (fun x => 0 - c) fun x => ↑n + c)
  grw [filling, ← mul_div_assoc, div_le_iff₀' he, this, ← small, ← mul_pow,
    volume_image_cellMap_cube he (by linarith [n.cast_nonneg (α := ℝ)])]
  --> ⊢ cellVolume e * (↑n + c - (0 - c)) ^ d ≤ cellVolume e * ((1 + 2 * c / ↑n) * ↑n) ^ d
  exact le_of_eq (by congr 2; field_simp; /-> ⊢ ↑n + c - (0 - c) = ↑n + c * 2 -/ ring)

end Jellium.Crystal

end Crystal.Lattice

section Crystal.Theta

/-! # A wide Gaussian doesn't see the lattice

By Poisson's formula, the sum of a Gaussian over a lattice exceeds its integral by an amount that is
exponentially small in the square of its width. We apply the one-dimensional formula to one edge
after another, in coordinates in which the edges form a triangular matrix. -/

open Real InnerProductSpace
open scoped ENNReal RealInnerProductSpace

namespace Jellium.Crystal

variable {d : ℕ} {a : Fin d → Point d} {t β ℓ x : ℝ}

theorem hasSum_pow_natAbs (h₀ : 0 ≤ x) (h₁ : x < 1) :
    HasSum (fun n : ℤ => x ^ n.natAbs) ((1 + x) / (1 - x)) := by
  have geom := hasSum_geometric_of_lt_one h₀ h₁
  rw [add_div, one_div, div_eq_inv_mul]
  exact .of_nat_of_neg_add_one geom (geom.mul_right x)

theorem summable_gaussian_int {h : ℝ} (hh : h ≠ 0) (c : ℝ) :
    Summable fun n : ℤ => exp (-(h * n + c) ^ 2) := by
  refine .of_nonneg_of_le (fun _ => exp_nonneg _) (fun n => ?_)
    ((hasSum_pow_natAbs (exp_nonneg (-|h|)) (by simpa)).summable.mul_left (exp (1 + |c|)))
  --> n : ℤ  ⊢ rexp (-(h * ↑n + c) ^ 2) ≤ rexp (1 + |c|) * rexp (-|h|) ^ n.natAbs
  have := abs_sub (h * n + c) c
  --> this : |h * ↑n + c - c| ≤ |h * ↑n + c| + |c|
  rw [add_sub_cancel_right, abs_mul] at this
  --> this : |h| * |↑n| ≤ |h * ↑n + c| + |c|
  rw [← exp_nat_mul, ← exp_add, exp_le_exp, Nat.cast_natAbs, Int.cast_abs, ← sq_abs]
  --> ⊢ -|h * ↑n + c| ^ 2 ≤ 1 + |c| + |↑n| * -|h|
  linarith [sq_nonneg (|h * n + c| - 1 / 2)]

/-- Poisson's formula in one dimension, with the phases dropped. -/
theorem tsum_gaussian_int_le {h : ℝ} (hh : h ≠ 0) (hx : exp (-(π / h) ^ 2) ≤ x) (h₁ : x < 1)
    (c : ℝ) : ∑' n : ℤ, exp (-(h * n + c) ^ 2) ≤ √π * ((1 + x) / (1 - x)) / |h| := by
  have pos : 0 < π / h ^ 2 := by positivity
  have poisson :=
    congr(‖$(Complex.tsum_exp_neg_quadratic (a := (π / h ^ 2 : ℝ)) pos (-.I * (c / h : ℝ)))‖)
  --> poisson : ‖∑' (n : ℤ), Complex.exp (-↑π * ↑(π / h ^ 2) * ↑n ^ 2 + 2 * ↑π * (-Complex.I * ↑(c / h)) * ↑n)‖ = ‖1 / ↑(π / h ^ 2) ^ (1 / 2) * ∑' (n : ℤ), Complex.exp (-↑π / ↑(π / h ^ 2) * (↑n + Complex.I * (-Complex.I * ↑(c / h))) ^ 2)‖
  have direct (n : ℤ) : Complex.exp (-π / (π / h ^ 2 : ℝ) * (n + .I * (-.I * (c / h : ℝ))) ^ 2) =
      exp (-(h * n + c) ^ 2) := by
    rw [← mul_assoc, mul_neg, Complex.I_mul_I, neg_neg, one_mul]
    --> ⊢ Complex.exp (-↑π / ↑(π / h ^ 2) * (↑n + ↑(c / h)) ^ 2) = ↑(rexp (-(h * ↑n + c) ^ 2))
    norm_cast
    --> ⊢ rexp (-π / (π / h ^ 2) * (↑n + c / h) ^ 2) = rexp (-(h * ↑n + c) ^ 2)
    congr 1
    --> ⊢ -π / (π / h ^ 2) * (↑n + c / h) ^ 2 = -(h * ↑n + c) ^ 2
    field_simp
  have dual := poisson.symm.trans_le <|
    tsum_of_norm_bounded (hasSum_pow_natAbs ((exp_nonneg _).trans hx) h₁) fun n => by
      --> n : ℤ
      --> ⊢ ‖Complex.exp (-↑π * ↑(π / h ^ 2) * ↑n ^ 2 + 2 * ↑π * (-Complex.I * ↑(c / h)) * ↑n)‖ ≤ x ^ n.natAbs
      have : (n.natAbs : ℝ) ≤ n ^ 2 := by
        rw [← Int.cast_natCast]
        --> ⊢ ↑↑n.natAbs ≤ ↑n ^ 2
        exact mod_cast n.natAbs_le_self_sq
      grw [← hx, ← exp_nat_mul, Complex.norm_exp, exp_le_exp, mul_neg, this]
      --> ⊢ (-↑π * ↑(π / h ^ 2) * ↑n ^ 2 + 2 * ↑π * (-Complex.I * ↑(c / h)) * ↑n).re ≤ -(↑n ^ 2 * (π / h) ^ 2)
      simp [-Complex.ofReal_div, sq, field]
  --> dual : ‖1 / ↑(π / h ^ 2) ^ (1 / 2) * ∑' (n : ℤ), Complex.exp (-↑π / ↑(π / h ^ 2) * (↑n + Complex.I * (-Complex.I * ↑(c / h))) ^ 2)‖ ≤ (1 + x) / (1 - x)
  rw [tsum_congr direct, ← Complex.ofReal_tsum, norm_mul, norm_div, norm_one, Complex.norm_real,
    Complex.norm_cpow_eq_rpow_re_of_pos pos, show (1 / 2 : ℂ).re = 1 / 2 by simp, ← sqrt_eq_rpow,
    one_div, inv_mul_le_iff₀ (sqrt_pos.2 pos), sqrt_div pi_pos.le, sqrt_sq_eq_abs] at dual
  --> dual : ‖∑' (a : ℤ), rexp (-(h * ↑a + c) ^ 2)‖ ≤ √π / |h| * ((1 + x) / (1 - x))
  exact (le_norm_self _).trans (dual.trans_eq (by ring))

/-- A sum over a lattice with a triangular basis is bounded one coordinate at a time. -/
theorem tsum_prod_triangular_le (f : ℝ → ℝ≥0∞) {T : Fin d → Fin d → ℝ} {C : Fin d → ℝ≥0∞}
    (hT : ∀ l, ∀ k < l, T l k = 0) (hC : ∀ l c, ∑' n : ℤ, f (T l l * n + c) ≤ C l) (w : Fin d → ℝ) :
    ∑' i : Site d, ∏ l, f (∑ k, T l k * i k + w l) ≤ ∏ l, C l := by
  induction d with
  --> T : Fin 0 → Fin 0 → ℝ;  C : Fin 0 → ℝ≥0∞;  hT : ∀ (l k : Fin 0), k < l → T l k = 0
  --> hC : ∀ (l : Fin 0) (c : ℝ), ∑' (n : ℤ), f (T l l * ↑n + c) ≤ C l;  w : Fin 0 → ℝ
  --> ⊢ ∑' (i : Site 0), ∏ l, f (∑ k, T l k * ↑(i k) + w l) ≤ ∏ l, C l
  | zero => simp
  | succ d ih =>
    --> ih : ∀ {T : Fin d → Fin d → ℝ} {C : Fin d → ℝ≥0∞}, (∀ (l k : Fin d), k < l → T l k = 0) → (∀ (l : Fin d) (c : ℝ), ∑' (n : ℤ), f (T l l * ↑n + c) ≤ C l) → ∀ (w : Fin d → ℝ), ∑' (i : Site d), ∏ l, f (∑ k, T l k * ↑(i k) + w l) ≤ ∏ l, C l
    --> T : Fin (d + 1) → Fin (d + 1) → ℝ;  C : Fin (d + 1) → ℝ≥0∞
    --> hT : ∀ (l k : Fin (d + 1)), k < l → T l k = 0
    --> hC : ∀ (l : Fin (d + 1)) (c : ℝ), ∑' (n : ℤ), f (T l l * ↑n + c) ≤ C l;  w : Fin (d + 1) → ℝ
    --> ⊢ ∑' (i : Site (d + 1)), ∏ l, f (∑ k, T l k * ↑(i k) + w l) ≤ ∏ l, C l
    rw [← (Fin.consEquiv fun _ => ℤ).tsum_eq, ENNReal.tsum_prod', ENNReal.tsum_comm]
    --> ⊢ ∑' (b : Fin d → ℤ) (a : ℤ), ∏ l, f (∑ k, T l k * ↑((Fin.consEquiv fun x => ℤ) (a, b) k) + w l) ≤ ∏ l, C l
    simp only [Fin.prod_univ_succ, Fin.sum_univ_succ, Fin.consEquiv_apply, Fin.cons_zero,
      Fin.cons_succ, hT _ 0 (Fin.succ_pos _), zero_mul, zero_add, ENNReal.tsum_mul_right, add_assoc]
    --> ⊢ ∑' (b : Fin d → ℤ), (∑' (i : ℤ), f (T 0 0 * ↑i + (∑ x, T 0 x.succ * ↑(b x) + w 0))) * ∏ x, f (∑ x_1, T x.succ x_1.succ * ↑(b x_1) + w x.succ) ≤ C 0 * ∏ i, C i.succ
    grw [← ih (T := fun l k => T l.succ k.succ) (fun l k h => hT _ _ (by simpa))
      (fun l => hC l.succ) (w ·.succ), ← ENNReal.tsum_mul_left]
    --> ⊢ … ≤ ∑' (i : Site d), C 0 * ∏ l, f (∑ k, T l.succ k.succ * ↑(i k) + w l.succ)
    exact ENNReal.tsum_le_tsum fun i => mul_le_mul_left (hC 0 _) _

/-- Gram and Schmidt's basis makes the edges triangular, and their heights multiply to the
volume. -/
theorem exists_triangular_basis (a : Fin d → Point d) : ∃ b : OrthonormalBasis (Fin d) ℝ (Point d),
    (∀ l, ∀ k < l, ⟪b l, a k⟫ = 0) ∧ ∏ l, |⟪b l, a l⟫| = cellVolume a := by
  have dim := finrank_euclideanSpace (𝕜 := ℝ) (ι := Fin d)
  --> dim : Module.finrank ℝ (EuclideanSpace ℝ (Fin d)) = Fintype.card (Fin d)
  let std := EuclideanSpace.basisFun (Fin d) ℝ
  refine ⟨_, fun _ _ => gramSchmidtOrthonormalBasis_inv_triangular dim a, ?_⟩
  --> ⊢ ∏ l, |⟪(gramSchmidtOrthonormalBasis dim a) l, a l⟫| = cellVolume a
  rw [← Finset.abs_prod, ← gramSchmidtOrthonormalBasis_det,
    (Module.Basis.det _).eq_smul_basis_det std.toBasis, smul_apply, smul_eq_mul,
    abs_mul, ← norm_eq_abs, std.coe_toBasis, OrthonormalBasis.det_to_matrix_orthonormalBasis,
    one_mul, Module.Basis.det_apply, ← Matrix.det_transpose]
  --> ⊢ |(std.toBasis.toMatrix a).transpose.det| = cellVolume a
  rfl

/-- The sum of a Gaussian over a lattice whose edges are no longer than `ℓ`. -/
theorem sum_gaussian_le (ha : 0 < cellVolume a) (hℓ : ∀ k, ‖a k‖ ≤ ℓ) (ht : 0 < t)
    (hx : exp (-(π / (t * ℓ)) ^ 2) ≤ x) (h₁ : x < 1) (S : Finset (Site d)) (w : Point d) :
    ∑ i ∈ S, exp (-t ^ 2 * ‖sitePos a i + w‖ ^ 2) ≤
      (√π / t * ((1 + x) / (1 - x))) ^ d / cellVolume a := by
  obtain ⟨b, triangular, volume⟩ := exists_triangular_basis a
  --> b : OrthonormalBasis (Fin d) ℝ (Point d);  triangular : ∀ (l k : Fin d), k < l → ⟪b l, a k⟫ = 0
  --> volume : ∏ l, |⟪b l, a l⟫| = cellVolume a
  have h₀ := (exp_pos _).trans_le hx
  --> h₀ : 0 < x
  have gap := sub_pos.2 h₁
  --> gap : 0 < 1 - x
  have height (l) : ⟪b l, a l⟫ ≠ 0 :=
    abs_ne_zero.1 (Finset.prod_ne_zero_iff.1 (volume.trans_ne ha.ne') l (Finset.mem_univ l))
  -- Sum along one edge at a time. Its height is at most `ℓ`.
  have line (l) (c : ℝ) : ∑' n : ℤ, ENNReal.ofReal (exp (-(t * ⟪b l, a l⟫ * n + c) ^ 2)) ≤
      .ofReal (√π / t * ((1 + x) / (1 - x)) / |⟪b l, a l⟫|) := by
    have ne := mul_ne_zero ht.ne' (height l)
    --> ne : t * ⟪b l, a l⟫ ≠ 0
    have short : |t * ⟪b l, a l⟫| ≤ t * ℓ := by
      grw [abs_mul, abs_of_pos ht, abs_real_inner_le_norm, b.norm_eq_one, one_mul, hℓ]
    grw [← ENNReal.ofReal_tsum_of_nonneg (fun _ => exp_nonneg _) (summable_gaussian_int ne c),
      tsum_gaussian_int_le ne (le_trans ?_ hx) h₁, abs_mul, abs_of_pos ht]
    --> ⊢ ENNReal.ofReal (√π * ((1 + x) / (1 - x)) / (t * |⟪b l, a l⟫|)) ≤ …
    · exact le_of_eq (by ring_nf)
    --> ⊢ rexp (-(π / (t * ⟪b l, a l⟫)) ^ 2) ≤ rexp (-(π / (t * ℓ)) ^ 2)
    · rw [div_pow, div_pow, ← sq_abs (t * ⟪b l, a l⟫)]
      --> ⊢ rexp (-(π ^ 2 / |t * ⟪b l, a l⟫| ^ 2)) ≤ rexp (-(π ^ 2 / (t * ℓ) ^ 2))
      gcongr
  have := (ENNReal.sum_le_tsum S).trans <| tsum_prod_triangular_le (fun y => .ofReal (exp (-y ^ 2)))
    (T := fun l k => t * ⟪b l, a k⟫) (by simp +contextual [triangular]) line (t * ⟪b ·, w⟫)
  --> this : ∑ x ∈ S, ∏ l, ENNReal.ofReal (rexp (-(∑ k, t * ⟪b l, a k⟫ * ↑(x k) + t * ⟪b l, w⟫) ^ 2)) ≤ ∏ l, ENNReal.ofReal (√π / t * ((1 + x) / (1 - x)) / |⟪b l, a l⟫|)
  simp only [← ENNReal.ofReal_prod_of_nonneg fun _ _ => exp_nonneg _, ← exp_sum,
    ← ENNReal.ofReal_sum_of_nonneg fun _ _ => exp_nonneg _] at this
  --> this : ENNReal.ofReal (∑ i ∈ S, rexp (∑ x, -(∑ k, t * ⟪b x, a k⟫ * ↑(i k) + t * ⟪b x, w⟫) ^ 2)) ≤ …
  rw [← ENNReal.ofReal_prod_of_nonneg fun _ _ => by positivity, Finset.prod_div_distrib, volume,
    Fin.prod_const, ENNReal.ofReal_le_ofReal_iff (by positivity)] at this
  --> this : ∑ i ∈ S, … ≤ (√π / t * ((1 + x) / (1 - x))) ^ d / cellVolume a
  refine le_of_eq_of_le (Finset.sum_congr rfl fun i _ => congrArg exp ?_) this
  --> i : Site d;  x✝ : i ∈ S
  --> ⊢ -t ^ 2 * ‖(sitePos a) i + w‖ ^ 2 = ∑ x, -(∑ k, t * ⟪b x, a k⟫ * ↑(i k) + t * ⟪b x, w⟫) ^ 2
  simp only [← b.sum_sq_inner_right, sitePos_apply, inner_add_right, inner_sum, inner_smul_right,
    mul_assoc, ← Finset.mul_sum, ← mul_add, mul_pow, ← neg_mul, mul_comm (i _ : ℝ)]

/-- The lattice sum of a Gaussian is bounded, wherever its centre is. -/
theorem exists_sum_gaussian_le (ha : 0 < cellVolume a) (ht : 0 < t) :
    ∃ C, ∀ (S : Finset (Site d)) w, ∑ i ∈ S, exp (-t ^ 2 * ‖sitePos a i + w‖ ^ 2) ≤ C :=
  ⟨_, sum_gaussian_le ha (ℓ := ‖a‖ + 1) (fun k => by linarith [norm_le_pi_norm a k]) ht le_rfl
    (exp_lt_one_iff.2 (neg_lt_zero.2 (by positivity)))⟩

/-- A bound on the error of replacing a lattice sum by an integral, for a lattice with edges no
longer than `ℓ` and Gaussians no narrower than `1 / β`. -/
noncomputable def aliasing (d : ℕ) (ℓ β : ℝ) : ℝ :=
  (5 * ℓ / √π) ^ d * d.factorial * exp (π / (β * ℓ) - (π / (β * ℓ)) ^ 2)

/-- The sum of a wide Gaussian over the lattice is at most its integral plus the aliasing, per
cell. -/
theorem sum_gaussian_le_aliasing (ha : 0 < cellVolume a) (hℓ : ∀ k, ‖a k‖ ≤ ℓ) (pos : 0 < ℓ)
    (ht : t ∈ Set.Ioc 0 β) (hβ : β * ℓ ≤ π) (S : Finset (Site d)) (w : Point d) :
    ∑ i ∈ S, exp (-t ^ 2 * ‖sitePos a i + w‖ ^ 2) ≤
      ((√π / t) ^ d + aliasing d ℓ β) / cellVolume a := by
  obtain ⟨ht, le⟩ := ht
  --> ht : 0 < t;  le : t ≤ β
  set y := π / (t * ℓ) with hy
  set x := exp (-y ^ 2)
  have one : 1 ≤ π / (β * ℓ) := (one_le_div (mul_pos (ht.trans_le le) pos)).2 hβ
  have large : π / (β * ℓ) ≤ y := by unfold y; /-> ⊢ π / (β * ℓ) ≤ π / (t * ℓ) -/ gcongr
  have h₀ : 0 < x := exp_pos _
  have half : x ≤ 1 / 2 := (exp_le_exp.2 (by nlinarith)).trans exp_neg_one_lt_half.le
  have gap : 0 < 1 - x := by linarith
  -- Since `x ≤ 1 / 2`, the relative excess over the integral is at most `5 ^ d * x`.
  have ratio : (1 + x) / (1 - x) ≤ (1 - x) * 1 + x * 5 := by rw [div_le_iff₀ gap]; /-> ⊢ 1 + x ≤ ((1 - x) * 1 + x * 5) * (1 - x) -/ nlinarith
  have convex : ((1 - x) * 1 + x * 5) ^ d ≤ (1 - x) * 1 ^ d + x * 5 ^ d :=
    (convexOn_pow d).2 (by simp) (by simp) gap.le h₀.le (by ring)
  refine (sum_gaussian_le ha hℓ ht le_rfl (sub_pos.1 gap) S w).trans ?_
  --> ⊢ (√π / t * ((1 + rexp (-(π / (t * ℓ)) ^ 2)) / (1 - rexp (-(π / (t * ℓ)) ^ 2)))) ^ d / cellVolume a ≤ …
  change (_ * ((1 + x) / (1 - x))) ^ d / _ ≤ _
  --> ⊢ (√π / t * ((1 + x) / (1 - x))) ^ d / cellVolume a ≤ ((√π / t) ^ d + aliasing d ℓ β) / cellVolume a
  grw [mul_pow, ratio, convex, one_pow, mul_one, sub_le_self 1 h₀.le, mul_one_add]
  --> ⊢ ((√π / t) ^ d + (√π / t) ^ d * (x * 5 ^ d)) / cellVolume a ≤ ((√π / t) ^ d + aliasing d ℓ β) / cellVolume a
  gcongr
  --> ⊢ (√π / t) ^ d * (x * 5 ^ d) ≤ aliasing d ℓ β
  calc _ = (5 * ℓ / √π) ^ d * d.factorial * (y ^ d / d.factorial * x) := by
        rw [show √π / t = ℓ / √π * y by rw [hy]; field_simp; /-> ⊢ √π ^ 2 = π -/ exact sq_sqrt pi_pos.le]
        --> ⊢ (ℓ / √π * y) ^ d * (x * 5 ^ d) = (5 * ℓ / √π) ^ d * ↑d.factorial * (y ^ d / ↑d.factorial * x)
        simp only [mul_pow, div_pow]
        --> ⊢ ℓ ^ d / √π ^ d * y ^ d * (x * 5 ^ d) = 5 ^ d * ℓ ^ d / √π ^ d * ↑d.factorial * (y ^ d / ↑d.factorial * x)
        field_simp
    _ ≤ _ := by
        grw [pow_div_factorial_le_exp y (by linarith), ← exp_add, aliasing]
        --> ⊢ (5 * ℓ / √π) ^ d * ↑d.factorial * rexp (y + -y ^ 2) ≤ (5 * ℓ / √π) ^ d * ↑d.factorial * rexp (π / (β * ℓ) - (π / (β * ℓ)) ^ 2)
        gcongr _ * exp ?_
        --> ⊢ y + -y ^ 2 ≤ π / (β * ℓ) - (π / (β * ℓ)) ^ 2
        nlinarith

end Jellium.Crystal

end Crystal.Theta

section Crystal.Screening

/-! # Any lattice can fill any container

In three dimensions, a crystal that simply ends at the container's faces may leave them charged,
which costs a fixed energy per electron. So we keep each site with the probability that a point of
its cell lies inside. On average every cell is then neutral, and the surface carries only dipoles.
One choice of sites is at least as good as this random one, whose noise costs only a surface energy.

We need to control only the Gaussians in `1 / r` that are wider than `1 / α`. They give the energy
`O(α)` per electron, in up to three dimensions. -/

open MeasureTheory Set Filter Function Real
open scoped RealInnerProductSpace Finset

namespace Jellium.Crystal

variable {d L n : ℕ} {a e : Fin d → Point d} {c c' α ε : ℝ} {f g : Point d → ℝ}

/-! ## Mean squares -/

section MeanSquare

variable {X Y : Type*} [MeasurableSpace X] [MeasurableSpace Y] {σ : Measure X} {P : Measure Y}
  [IsFiniteMeasure σ]

theorem integrable_norm_sq {F : X → ℂ} (hF : Measurable F) (le : ∀ k, ‖F k‖ ≤ c) :
    Integrable (‖F ·‖ ^ 2) σ :=
  (MemLp.of_bound hF.aestronglyMeasurable c (.of_forall le)).norm.integrable_sq

/-- Averaging can only lower a mean square. -/
theorem meanLe_norm_integral_sq [IsProbabilityMeasure P] {F : X → Y → ℂ} {x : ℝ}
    (hF : Measurable (uncurry F)) (le : ∀ k y, ‖F k y‖ ≤ c)
    (h : ∀ᵐ y ∂P, MeanLe σ (‖F · y‖ ^ 2) x) : MeanLe σ (‖∫ y, F · y ∂P‖ ^ 2) x := by
  have int := integrable_norm_sq (σ := σ.prod P) hF fun _ => le ..
  --> int : Integrable (fun x => ‖uncurry F x‖ ^ 2) (σ.prod P)
  refine .of_le ⟨int.integral_prod_left, ?_⟩
    (hF.stronglyMeasurable.integral_prod_right.measurable.norm.pow_const 2) (fun _ => sq_nonneg _)
    fun k => (convexOn_univ_norm.pow (fun _ _ => norm_nonneg _) 2).map_integral_le (by fun_prop)
      isClosed_univ (by simp) (.of_bound (by fun_prop) c (.of_forall (le k)))
      (integrable_norm_sq hF.of_uncurry_left (le k))
  --> ⊢ ∫ (ω : X), ∫ (y : Y), ‖uncurry F (ω, y)‖ ^ 2 ∂P ∂σ ≤ x
  rw [integral_integral_swap int]
  --> ⊢ ∫ (y : Y), ∫ (x : X), ‖uncurry F (x, y)‖ ^ 2 ∂σ ∂P ≤ x
  simpa using integral_mono_ae int.integral_prod_right (integrable_const x) (h.mono fun _ => (·.le))

/-- Weights can be rounded to zero or one, with no more than the variance of tossing coins. -/
theorem exists_rounding {ι : Type*} {v : ι → X → ℂ} {w : ι → ℝ} (hv : ∀ i, Measurable (v i))
    (unit : ∀ i k, ‖v i k‖ = 1) (hw : ∀ i, w i ∈ Icc 0 1) (J : Finset ι) : ∃ S ⊆ J,
      MeanLe σ (fun k => ‖∑ i ∈ J, w i • v i k - ∑ i ∈ S, v i k‖ ^ 2) (σ.real univ * #J) := by
  have int (J S : Finset ι) :
      Integrable (fun k => ‖∑ i ∈ J, w i • v i k - ∑ i ∈ S, v i k‖ ^ 2) σ :=
    integrable_norm_sq (c := ∑ i ∈ J, |w i| + #S) (by fun_prop) fun k => by
      --> S : Finset ι;  k : X  ⊢ ‖∑ i ∈ J, w i • v i k - ∑ i ∈ S, v i k‖ ≤ ∑ i ∈ J, |w i| + ↑(#S)
      grw [norm_sub_le, norm_sum_le, norm_sum_le]
      --> ⊢ ∑ i ∈ J, ‖w i • v i k‖ + ∑ i ∈ S, ‖v i k‖ ≤ ∑ i ∈ J, |w i| + ↑(#S)
      simp [unit]
  induction J using Finset.cons_induction with
  --> ⊢ ∃ S ⊆ ∅, MeanLe σ (fun k => ‖∑ i ∈ ∅, w i • v i k - ∑ i ∈ S, v i k‖ ^ 2) (σ.real univ * ↑(#∅))
  | empty => exact ⟨∅, le_rfl, int .., by simp⟩
  | cons j J new ih =>
    --> j : ι;  new : j ∉ J
    --> ih : ∃ S ⊆ J, MeanLe σ (fun k => ‖∑ i ∈ J, w i • v i k - ∑ i ∈ S, v i k‖ ^ 2) (σ.real univ * ↑(#J))
    --> ⊢ ∃ S ⊆ Finset.cons j J new, MeanLe σ (fun k => ‖∑ i ∈ Finset.cons j J new, w i • v i k - ∑ i ∈ S, v i k‖ ^ 2) (σ.real univ * ↑(#(Finset.cons j J new)))
    obtain ⟨S, sub, ih⟩ := ih
    -- Toss the coin for `j`. One of the two results is no worse than their mean.
    --> S : Finset ι;  sub : S ⊆ J
    --> ih : MeanLe σ (fun k => ‖∑ i ∈ J, w i • v i k - ∑ i ∈ S, v i k‖ ^ 2) (σ.real univ * ↑(#J))
    have keep := (int (.cons j J new) (.cons j S (mt (@sub j) new))).const_mul (w j)
    --> keep : Integrable (fun x => w j * ‖∑ i ∈ Finset.cons j J new, w i • v i x - ∑ i ∈ Finset.cons j S ⋯, v i x‖ ^ 2) σ
    have drop := (int (.cons j J new) S).const_mul (1 - w j)
    --> drop : Integrable (fun x => (1 - w j) * ‖∑ i ∈ Finset.cons j J new, w i • v i x - ∑ i ∈ S, v i x‖ ^ 2) σ
    have mean := integral_mono (keep.fun_add drop) (ih.1.fun_add (integrable_const 1)) fun k => by
      --> k : X
      --> ⊢ w j * ‖… - ∑ i ∈ Finset.cons j S ⋯, v i k‖ ^ 2 + (1 - w j) * ‖∑ i ∈ Finset.cons j J new, w i • v i k - ∑ i ∈ S, v i k‖ ^ 2 ≤ ‖∑ i ∈ J, w i • v i k - ∑ i ∈ S, v i k‖ ^ 2 + 1
      have := congr($(unit j k) ^ 2)
      --> this : ‖v j k‖ ^ 2 = 1 ^ 2
      simp only [Finset.sum_cons, Complex.sq_norm, Complex.normSq_apply, Complex.add_re,
        Complex.sub_re, Complex.smul_re, Complex.add_im, Complex.sub_im, Complex.smul_im,
        smul_eq_mul] at this ⊢
      --> this : (v j k).re * (v j k).re + (v j k).im * (v j k).im = 1 ^ 2  ⊢ (long)
      linear_combination w j * (1 - w j) * this + sq_nonneg (w j) + (hw j).2
    --> mean : ∫ (x : X), w j * ‖∑ i ∈ Finset.cons j J new, w i • v i x - ∑ i ∈ Finset.cons j S ⋯, v i x‖ ^ 2 + (1 - w j) * ‖∑ i ∈ Finset.cons j J new, w i • v i x - ∑ i ∈ S, v i x‖ ^ 2 ∂σ ≤ ∫ (x : X), ‖∑ i ∈ J, w i • v i x - ∑ i ∈ S, v i x‖ ^ 2 + 1 ∂σ
    grw [integral_add keep drop, integral_add ih.1 (integrable_const _), integral_const_mul,
      integral_const_mul, ih.2, integral_const, smul_eq_mul, ← mul_add, ← Nat.cast_add_one,
      ← Finset.card_cons new] at mean
    --> mean : w j * ∫ (a : X), ‖∑ i ∈ Finset.cons j J new, w i • v i a - ∑ i ∈ Finset.cons j S ⋯, v i a‖ ^ 2 ∂σ + (1 - w j) * ∫ (a : X), ‖∑ i ∈ Finset.cons j J new, w i • v i a - ∑ i ∈ S, v i a‖ ^ 2 ∂σ ≤ σ.real univ * ↑(#(Finset.cons j J new))
    rcases min_le_iff.1 ((Convex.min_le_combo _ _ (hw j).1 (sub_nonneg.2 (hw j).2)
      (add_sub_cancel ..)).trans mean) with le | le
    --> le : ∫ (a : X), ‖∑ i ∈ Finset.cons j J new, w i • v i a - ∑ i ∈ Finset.cons j S ⋯, v i a‖ ^ 2 ∂σ ≤ σ.real univ * ↑(#(Finset.cons j J new))
    exacts [⟨_, Finset.cons_subset_cons.2 sub, int .., le⟩,
      ⟨S, sub.trans (J.subset_cons new), int .., le⟩]

end MeanSquare

/-! ## The energy of long waves -/

/-- The Fourier transform of `ewaldLong α`. -/
noncomputable def longWeight (α : ℝ) (k : Point d) : ℝ :=
  2 / √π * ∫ t in Ioc 0 α, gaussianSpectrum d t ‖k‖

theorem longWeight_nonneg (α : ℝ) (k : Point d) : 0 ≤ longWeight α k :=
  mul_nonneg (by positivity) <|
    setIntegral_nonneg measurableSet_Ioc fun _ ht => (gaussianSpectrum_pos ht.1 _).le

theorem hasSpectrum_longWeight (α : ℝ) : HasSpectrum (d := d) (ewaldLong α) (longWeight α) :=
  hasSpectrum_coulombBand le_rfl α

/-- With this measure, the mean square of a charge's Fourier transform is its long-range energy. -/
noncomputable def longWaves (d : ℕ) (α : ℝ) : Measure (Point d) :=
  volume.withDensity fun k => .ofReal (longWeight α k)

instance isFiniteMeasure_longWaves : IsFiniteMeasure (longWaves d α) :=
  isFiniteMeasure_withDensity_ofReal (hasSpectrum_longWeight α).integrable.2

theorem meanLe_longWaves_iff {f : Point d → ℝ} :
    MeanLe (longWaves d α) f c ↔ MeanLe volume (fun k => longWeight α k * f k) c := by
  have meas := (hasSpectrum_longWeight (d := d) α).integrable.aemeasurable.ennreal_ofReal
  --> meas : AEMeasurable (fun x => ENNReal.ofReal (longWeight α x)) volume
  have int := integrable_withDensity_iff_integrable_smul₀' meas (by simp) (g := f)
  --> int : Integrable f (volume.withDensity fun x => ENNReal.ofReal (longWeight α x)) ↔ Integrable (fun x => (ENNReal.ofReal (longWeight α x)).toReal • f x) volume
  have eq := integral_withDensity_eq_integral_toReal_smul₀ meas (by simp) f
  --> eq : (∫ (x : Point d), f x ∂volume.withDensity fun x => ENNReal.ofReal (longWeight α x)) = ∫ (x : Point d), (ENNReal.ofReal (longWeight α x)).toReal • f x
  simp only [ENNReal.toReal_ofReal (longWeight_nonneg ..)] at int eq
  --> int : … ↔ Integrable (fun x => longWeight α x • f x) volume
  --> eq : … = ∫ (x : Point d), longWeight α x • f x
  exact ⟨fun h => ⟨int.1 h.1, eq.ge.trans h.2⟩, fun h => ⟨int.2 h.1, eq.le.trans h.2⟩⟩

theorem meanLe_longWaves_const (hα : 0 ≤ α) (c : ℝ) :
    MeanLe (longWaves d α) (fun _ => c) (2 / √π * α * c) := by
  have long := hasSpectrum_longWeight (d := d) α
  --> long : HasSpectrum (ewaldLong α) (longWeight α)
  refine meanLe_longWaves_iff.2 ⟨long.integrable.mul_const c, ge_of_eq ?_⟩
  --> ⊢ 2 / √π * α * c = ∫ (ω : Point d), longWeight α ω * c
  simpa [coulombBand_Ioc_zero hα, integral_mul_const] using congr($(long.eq 0) * c)

/-- The long-range energy of the difference of two charges, from its Fourier components. -/
theorem MeanLe.mutualEnergy_le {μ ν : Measure (Point d)} [IsFiniteMeasure μ] [IsFiniteMeasure ν]
    (h : MeanLe (longWaves d α) (fun k => ‖charFun μ k - charFun ν k‖ ^ 2) c) :
    mutualEnergy (ewaldLong α) μ μ - 2 * mutualEnergy (ewaldLong α) μ ν +
      mutualEnergy (ewaldLong α) ν ν ≤ c := by
  have long := hasSpectrum_longWeight (d := d) α
  --> long : HasSpectrum (ewaldLong α) (longWeight α)
  have h₁ := long.integrable_mul_inner μ μ
  --> h₁ : Integrable (fun k => longWeight α k * ⟪charFun μ k, charFun μ k⟫) volume
  have h₂ := (long.integrable_mul_inner μ ν).const_mul 2
  --> h₂ : Integrable (fun x => 2 * (longWeight α x * ⟪charFun ν x, charFun μ x⟫)) volume
  simp only [long.mutualEnergy_eq _ _, ← integral_const_mul]
  --> ⊢ ((∫ (k : Point d), longWeight α k * ⟪charFun μ k, charFun μ k⟫) - ∫ (a : Point d), 2 * (longWeight α a * ⟪charFun ν a, charFun μ a⟫)) + ∫ (k : Point d), longWeight α k * ⟪charFun ν k, charFun ν k⟫ ≤ c
  rw [← integral_sub h₁ h₂, ← integral_add (h₁.sub' h₂) (long.integrable_mul_inner ν ν)]
  --> ⊢ ∫ (a : Point d), longWeight α a * ⟪charFun μ a, charFun μ a⟫ - … + longWeight α a * ⟪charFun ν a, charFun ν a⟫ ≤ c
  convert (meanLe_longWaves_iff.1 h).le using 3 with k
  --> k : Point d
  --> ⊢ longWeight α k * ⟪charFun μ k, charFun μ k⟫ - 2 * (longWeight α k * ⟪charFun ν k, charFun μ k⟫) + longWeight α k * ⟪charFun ν k, charFun ν k⟫ = longWeight α k * ‖charFun μ k - charFun ν k‖ ^ 2
  simp only [norm_sub_sq_real, real_inner_self_eq_norm_sq, real_inner_comm (charFun μ k)]
  --> ⊢ longWeight α k * ‖charFun μ k‖ ^ 2 - 2 * (longWeight α k * ⟪charFun μ k, charFun ν k⟫) + longWeight α k * ‖charFun ν k‖ ^ 2 = longWeight α k * (‖charFun μ k‖ ^ 2 - 2 * ⟪charFun μ k, charFun ν k⟫ + ‖charFun ν k‖ ^ 2)
  ring

/-- In up to four dimensions, wide Gaussians hardly couple quadrupoles. -/
theorem gaussianSpectrum_mul_le (hd : d ≤ 4) {t : ℝ} (ht : t ∈ Ioc 0 1) (k : ℝ) :
    gaussianSpectrum d t k * k ^ 4 ≤ 2 ^ 11 * gaussianSpectrum d 2 k := by
  obtain ⟨pos, le⟩ := ht
  --> pos : 0 < t;  le : t ≤ 1
  set y := (k / (2 * t)) ^ 2 with hy
  have wide : (k / (2 * 1)) ^ 2 ≤ y := by rw [hy, div_pow, div_pow]; /-> ⊢ k ^ 2 / (2 * 1) ^ 2 ≤ k ^ 2 / (2 * t) ^ 2 -/ gcongr
  have power : (2 / t) ^ d ≤ (2 / t) ^ 4 := pow_le_pow_right₀ ((one_le_div pos).2 (by linarith)) hd
  calc _ = (2 * √π * 2)⁻¹ ^ d * (2 / t) ^ d * exp (-y) * k ^ 4 := by
        rw [← mul_pow, gaussianSpectrum]
        --> ⊢ (2 * √π * t)⁻¹ ^ d * rexp (-(k / (2 * t)) ^ 2) * k ^ 4 = ((2 * √π * 2)⁻¹ * (2 / t)) ^ d * rexp (-y) * k ^ 4
        congr 3
        --> ⊢ (2 * √π * t)⁻¹ = (2 * √π * 2)⁻¹ * (2 / t)
        field_simp
    _ ≤ 2 ^ 11 * ((2 * √π * 2)⁻¹ ^ d * ((y / 2) ^ 2 / (2 : ℕ).factorial * exp (-y))) := by
        grw [power]
        --> ⊢ (2 * √π * 2)⁻¹ ^ d * (2 / t) ^ 4 * rexp (-y) * k ^ 4 ≤ …
        exact le_of_eq (by rw [Nat.factorial_two]; nth_rw 2 [hy]; push_cast; /-> ⊢ … = 2 ^ 11 * ((2 * √π * 2)⁻¹ ^ d * (((k / (2 * t)) ^ 2 / 2) ^ 2 / 2 * rexp (-y))) -/ ring)
    _ ≤ _ := by
        grw [pow_div_factorial_le_exp _ (by positivity), ← exp_add, gaussianSpectrum]
        --> ⊢ 2 ^ 11 * ((2 * √π * 2)⁻¹ ^ d * rexp (y / 2 + -y)) ≤ 2 ^ 11 * ((2 * √π * 2)⁻¹ ^ d * rexp (-(k / (2 * 2)) ^ 2))
        gcongr
        --> ⊢ y / 2 + -y ≤ -(k / (2 * 2)) ^ 2
        linarith [sq_nonneg k]

/-- A smaller `α` gives each wave less weight. -/
theorem longWaves_le [NeZero d] (hd : d ≤ 4) (hα : α ≤ 1) : longWaves d α ≤ longWaves d 1 := by
  refine withDensity_mono ((volume.ae_ne 0).mono fun k hk => ENNReal.ofReal_le_ofReal ?_)
  --> k : Point d;  hk : k ≠ 0  ⊢ longWeight α k ≤ longWeight 1 k
  have mem := ae_restrict_mem (μ := volume) (measurableSet_Ioc (a := (0 : ℝ)) (b := 1))
  --> mem : ∀ᵐ (x : ℝ) ∂volume.restrict (Ioc 0 1), x ∈ Ioc 0 1
  refine mul_le_mul_of_nonneg_left (setIntegral_mono_set ?_
    (mem.mono fun t ht => (gaussianSpectrum_pos ht.1 _).le) (Ioc_subset_Ioc_right hα).eventuallyLE)
    (by positivity)
  --> ⊢ IntegrableOn (fun t => gaussianSpectrum d t ‖k‖) (Ioc 0 1) volume
  exact Integrable.of_bound (by unfold gaussianSpectrum; fun_prop) _ <| mem.mono fun t ht =>
    (norm_of_nonneg (gaussianSpectrum_pos ht.1 _).le).trans_le
      ((le_div_iff₀ (by positivity)).2 (gaussianSpectrum_mul_le hd ht ‖k‖))

/-- The Fourier transform of unit charges at the sites `I`. -/
noncomputable def waveSum (a : Fin d → Point d) (I : Finset (Site d)) (k : Point d) : ℂ :=
  ∑ i ∈ I, .exp (⟪sitePos a i, k⟫ * .I)

@[fun_prop]
theorem measurable_waveSum (I : Finset (Site d)) : Measurable (waveSum a I) := by
  unfold waveSum
  --> ⊢ Measurable fun k => ∑ i ∈ I, Complex.exp (↑⟪(sitePos a) i, k⟫ * Complex.I)
  fun_prop

theorem norm_waveSum_le (I : Finset (Site d)) (k : Point d) : ‖waveSum a I k‖ ≤ #I :=
  (norm_sum_le ..).trans (by simp)

/-- The energy of quadrupoles is proportional to their number. -/
theorem exists_meanLe_quadrupoles (hd : d ≤ 4) (ha : 0 < cellVolume a) :
    ∃ C ≥ 0, ∀ α ∈ Ioc 0 1, ∀ I,
      MeanLe (longWaves d α) (fun k => (‖k‖ ^ 2 * ‖waveSum a I k‖) ^ 2) (C * α * #I) := by
  obtain ⟨G, hG⟩ := exists_sum_gaussian_le ha two_pos
  --> G : ℝ
  --> hG : ∀ (S : Finset (Site d)) (w : Point d), ∑ i ∈ S, rexp (-2 ^ 2 * ‖(sitePos a) i + w‖ ^ 2) ≤ G
  have : 0 ≤ G := by simpa using hG ∅ 0
  refine ⟨2 / √π * 2 ^ 11 * G, by positivity, fun α ⟨pos, hα⟩ I => meanLe_longWaves_iff.2 ?_⟩
  -- Compare with the energy of unit charges that interact through one fixed Gaussian.
  --> α : ℝ;  x✝ : α ∈ Ioc 0 1;  I : Finset (Site d);  pos : 0 < α;  hα : α ≤ 1
  --> ⊢ MeanLe volume (fun k => longWeight α k * (‖k‖ ^ 2 * ‖waveSum a I k‖) ^ 2) (2 / √π * 2 ^ 11 * G * α * ↑(#I))
  have gauss := hasSpectrum_gaussianSpectrum (d := d) two_pos
  --> gauss : HasSpectrum (fun r => rexp (-2 ^ 2 * ‖r‖ ^ 2)) fun k => gaussianSpectrum d 2 ‖k‖
  let τ : Measure (Point d) := ∑ i ∈ I, .dirac (sitePos a i)
  have sum {𝕜 : Type} [RCLike 𝕜] (f : Point d → 𝕜) : ∫ y, f y ∂τ = ∑ i ∈ I, f (sitePos a i) :=
    (integral_finsetSum_measure fun _ _ => integrable_dirac (by simp)).trans (by simp)
  have short : MeanLe volume _ (#I * G) := ⟨gauss.integrable_mul_inner τ τ, by
    --> ⊢ ∫ (ω : Point d), gaussianSpectrum d 2 ‖ω‖ * ⟪charFun τ ω, charFun τ ω⟫ ≤ ↑(#I) * G
    simp only [← gauss.mutualEnergy_eq τ τ, mutualEnergy, chargePotential, sum]
    --> ⊢ ∑ i ∈ I, ∑ i_1 ∈ I, rexp (-2 ^ 2 * ‖(sitePos a) i - (sitePos a) i_1‖ ^ 2) ≤ ↑(#I) * G
    rw [Finset.sum_comm]
    --> ⊢ ∑ y ∈ I, ∑ x ∈ I, rexp (-2 ^ 2 * ‖(sitePos a) x - (sitePos a) y‖ ^ 2) ≤ ↑(#I) * G
    simpa [sub_eq_add_neg] using Finset.sum_le_sum (s := I) fun j _ => hG I (-sitePos a j)⟩
  --> short : MeanLe volume (fun k => gaussianSpectrum d 2 ‖k‖ * ⟪charFun τ k, charFun τ k⟫) (↑(#I) * G)
  have meas : Measurable (longWeight (d := d) α) := .const_mul (StronglyMeasurable.measurable <|
    .integral_prod_right <| Measurable.stronglyMeasurable <| by unfold gaussianSpectrum; fun_prop) _
  refine ((short.const_mul (y := 2 / √π * 2 ^ 11 * α) (by positivity)).of_le (by fun_prop)
    (fun k => mul_nonneg (longWeight_nonneg ..) (sq_nonneg _)) fun k => ?_).trans (by linarith)
  --> k : Point d  ⊢ … ≤ 2 / √π * 2 ^ 11 * α * (gaussianSpectrum d 2 ‖k‖ * ⟪charFun τ k, charFun τ k⟫)
  have := (le_norm_self _).trans <|
    norm_setIntegral_le_of_norm_le_const (μ := volume) (s := Ioc 0 α) measure_Ioc_lt_top fun t ht =>
      (norm_of_nonneg (mul_nonneg (gaussianSpectrum_pos ht.1 _).le (by positivity))).trans_le
        (gaussianSpectrum_mul_le hd ⟨ht.1, ht.2.trans hα⟩ ‖k‖)
  --> this : ∫ (x : ℝ) in Ioc 0 α, gaussianSpectrum d x ‖k‖ * ‖k‖ ^ 4 ≤ 2 ^ 11 * gaussianSpectrum d 2 ‖k‖ * volume.real (Ioc 0 α)
  rw [integral_mul_const, volume_real_Ioc_of_le pos.le] at this
  --> this : (∫ (a : ℝ) in Ioc 0 α, gaussianSpectrum d a ‖k‖) * ‖k‖ ^ 4 ≤ 2 ^ 11 * gaussianSpectrum d 2 ‖k‖ * (α - 0)
  rw [real_inner_self_eq_norm_sq, charFun_apply, sum, ← waveSum, longWeight]
  --> ⊢ (2 / √π * ∫ (t : ℝ) in Ioc 0 α, gaussianSpectrum d t ‖k‖) * (‖k‖ ^ 2 * ‖waveSum a I k‖) ^ 2 ≤ 2 / √π * 2 ^ 11 * α * (gaussianSpectrum d 2 ‖k‖ * ‖waveSum a I k‖ ^ 2)
  linear_combination 2 / √π * ‖waveSum a I k‖ ^ 2 * this

/-! ## Screened charges -/

/-- A charge whose Fourier transform has the modulus `f` is harmless, in the container of size `n`.
Its total is `O(√N)`, and the Gaussians that are wider than `1 / α` give it the energy `O(α N)`. -/
structure IsScreened (c : ℝ) (n : ℕ) (f : Point d → ℝ) : Prop where
  charge : f 0 ^ 2 ≤ c * n ^ d
  energy : ∀ α ∈ Ioc (0 : ℝ) 1, 1 ≤ α * n → MeanLe (longWaves d α) (f · ^ 2) (c * α * n ^ d)

theorem IsScreened.const_mul (h : IsScreened c n f) (x : ℝ) : IsScreened (x ^ 2 * c) n (x * f ·) :=
  ⟨by linear_combination x ^ 2 * h.charge, fun α hα hn => by
    --> ⊢ MeanLe (longWaves d α) (fun x_1 => (x * f x_1) ^ 2) (x ^ 2 * c * α * ↑n ^ d)
    simpa only [mul_pow, mul_assoc] using (h.energy α hα hn).const_mul (sq_nonneg x)⟩

/-- The sum of two screened charges is screened. -/
theorem IsScreened.add (hf : IsScreened c n f) (hg : IsScreened c' n g) {F : Point d → ℂ}
    (hF : Measurable F) (le : ∀ k, ‖F k‖ ≤ f k + g k) : IsScreened (2 * (c + c')) n (‖F ·‖) := by
  have le (k) : ‖F k‖ ^ 2 ≤ 2 * (f k ^ 2 + g k ^ 2) := by grw [le, add_sq_le]
  refine ⟨by linarith [le 0, hf.charge, hg.charge], fun α hα hn => ?_⟩
  --> α : ℝ;  hα : α ∈ Ioc 0 1;  hn : 1 ≤ α * ↑n
  --> ⊢ MeanLe (longWaves d α) (fun x => ‖F x‖ ^ 2) (2 * (c + c') * α * ↑n ^ d)
  exact ((((hf.energy α hα hn).add (hg.energy α hα hn)).const_mul zero_le_two).of_le (by fun_prop)
    (fun _ => sq_nonneg _) le).trans (by linarith)

/-- So is an average of screened charges. -/
theorem IsScreened.integral {P : Measure (Point d)} [IsProbabilityMeasure P]
    {F : Point d → Point d → ℂ} (h : ∀ᵐ y ∂P, IsScreened c n (‖F · y‖))
    (hF : Measurable (uncurry F)) (le : ∀ k y, ‖F k y‖ ≤ c') :
    IsScreened c n (‖∫ y, F · y ∂P‖) := by
  refine ⟨?_, fun α hα hn => meanLe_norm_integral_sq hF le (h.mono fun _ h => h.energy α hα hn)⟩
  --> ⊢ ‖∫ (y : Point d), F 0 y ∂P‖ ^ 2 ≤ c * ↑n ^ d
  simpa using (meanLe_norm_integral_sq (σ := .dirac 0) hF le
    (h.mono fun _ h => ⟨integrable_dirac enorm_lt_top, (integral_dirac ..).trans_le h.charge⟩)).le

/-- A charge of `O(√N)` may be anywhere. -/
theorem isScreened_sqrt : IsScreened (d := d) (1 + 2 / √π) n fun _ => √(n ^ d) := by
  refine ⟨?_, fun α ⟨hα, _⟩ _ => (meanLe_longWaves_const hα.le _).trans ?_⟩
  --> ⊢ √(↑n ^ d) ^ 2 ≤ (1 + 2 / √π) * ↑n ^ d
  all_goals rw [sq_sqrt (by positivity)]
  --> ⊢ ↑n ^ d ≤ (1 + 2 / √π) * ↑n ^ d
  · exact le_mul_of_one_le_left (by positivity) (le_add_of_nonneg_right (by positivity))
  --> α : ℝ;  x✝¹ : α ∈ Ioc 0 1;  x✝ : 1 ≤ α * ↑n;  hα : 0 < α;  right✝ : α ≤ 1
  --> ⊢ 2 / √π * α * ↑n ^ d ≤ (1 + 2 / √π) * α * ↑n ^ d
  · gcongr
    --> ⊢ 2 / √π ≤ 1 + 2 / √π
    simp

/-- Quadrupoles may fill the volume. -/
theorem exists_isScreened_quadrupoles (hd : d ≤ 4) (ha : 0 < cellVolume a) (c : ℝ) :
    ∃ C, ∀ {n : ℕ} {I}, #I ≤ c * n ^ d → IsScreened C n fun k => ‖k‖ ^ 2 * ‖waveSum a I k‖ := by
  obtain ⟨C, hC, h⟩ := exists_meanLe_quadrupoles hd ha
  --> C : ℝ;  hC : C ≥ 0
  --> h : ∀ α ∈ Ioc 0 1, ∀ (I : Finset (Site d)), MeanLe (longWaves d α) (fun k => (‖k‖ ^ 2 * ‖waveSum a I k‖) ^ 2) (C * α * ↑(#I))
  refine ⟨C * c, fun few => ⟨?_, fun α ⟨pos, hα⟩ _ => (h α ⟨pos, hα⟩ _).trans ?_⟩⟩
  --> I✝ : Finset (Site d);  few : ↑(#I✝) ≤ c * ↑n✝ ^ d
  --> ⊢ (‖0‖ ^ 2 * ‖waveSum a I✝ 0‖) ^ 2 ≤ C * c * ↑n✝ ^ d
  · simpa [mul_assoc] using mul_nonneg hC ((Nat.cast_nonneg _).trans few)
  --> I✝ : Finset (Site d);  few : ↑(#I✝) ≤ c * ↑n✝ ^ d;  α : ℝ;  x✝¹ : α ∈ Ioc 0 1;  x✝ : 1 ≤ α * ↑n✝
  --> pos : 0 < α;  hα : α ≤ 1  ⊢ C * α * ↑(#I✝) ≤ C * c * α * ↑n✝ ^ d
  · linear_combination C * α * few

/-- Dipoles may cover the surface, as we see by comparing them with quadrupoles and charges. -/
theorem exists_isScreened_dipoles [NeZero d] (hd : d ≤ 3) (ha : 0 < cellVolume a) (hc : 0 ≤ c) :
    ∃ C, ∀ {n : ℕ} {I}, #I ≤ c * n ^ (d - 1) → IsScreened C n fun k => ‖k‖ * ‖waveSum a I k‖ := by
  obtain ⟨C, hC, h⟩ := exists_meanLe_quadrupoles (by omega) ha
  --> C : ℝ;  hC : C ≥ 0
  --> h : ∀ α ∈ Ioc 0 1, ∀ (I : Finset (Site d)), MeanLe (longWaves d α) (fun k => (‖k‖ ^ 2 * ‖waveSum a I k‖) ^ 2) (C * α * ↑(#I))
  refine ⟨C * c + 2 / √π * c ^ 2, fun {n I} few => ⟨?_, fun α ⟨pos, hα⟩ hn => ?_⟩⟩
  --> n : ℕ;  I : Finset (Site d);  few : ↑(#I) ≤ c * ↑n ^ (d - 1)
  --> ⊢ (‖0‖ * ‖waveSum a I 0‖) ^ 2 ≤ (C * c + 2 / √π * c ^ 2) * ↑n ^ d
  · rw [norm_zero, zero_mul, zero_pow two_ne_zero]
    --> ⊢ 0 ≤ (C * c + 2 / √π * c ^ 2) * ↑n ^ d
    positivity
  --> n : ℕ;  I : Finset (Site d);  few : ↑(#I) ≤ c * ↑n ^ (d - 1);  α : ℝ;  x✝ : α ∈ Ioc 0 1
  --> hn : 1 ≤ α * ↑n;  pos : 0 < α;  hα : α ≤ 1
  --> ⊢ MeanLe (longWaves d α) (fun x => (‖x‖ * ‖waveSum a I x‖) ^ 2) ((C * c + 2 / √π * c ^ 2) * α * ↑n ^ d)
  have hn : (1 : ℝ) ≤ n := hn.trans (mul_le_of_le_one_left n.cast_nonneg hα)
  refine ((((h α ⟨pos, hα⟩ I).const_mul n.cast_nonneg).add
    (meanLe_longWaves_const pos.le (#I ^ 2 / n))).of_le (by fun_prop) (fun _ => sq_nonneg _)
    fun k => ?_).trans ?_
  --> k : Point d  ⊢ (‖k‖ * ‖waveSum a I k‖) ^ 2 ≤ ↑n * (‖k‖ ^ 2 * ‖waveSum a I k‖) ^ 2 + ↑(#I) ^ 2 / ↑n
  · grw [← norm_waveSum_le (a := a) I k, add_div' _ _ _ (by linarith), le_div_iff₀ (by linarith)]
    --> ⊢ (‖k‖ * ‖waveSum a I k‖) ^ 2 * ↑n ≤ ↑n * (‖k‖ ^ 2 * ‖waveSum a I k‖) ^ 2 * ↑n + ‖waveSum a I k‖ ^ 2
    linarith [sq_nonneg (‖waveSum a I k‖ * (n * ‖k‖ ^ 2 - 1 / 2)), sq_nonneg ‖waveSum a I k‖]
  --> ⊢ ↑n * (C * α * ↑(#I)) + 2 / √π * α * (↑(#I) ^ 2 / ↑n) ≤ (C * c + 2 / √π * c ^ 2) * α * ↑n ^ d
  · have : ((n : ℝ) ^ (d - 1)) ^ 2 / n ≤ n ^ d := by
      rw [div_le_iff₀ (by linarith), ← pow_mul, ← pow_succ]
      --> ⊢ ↑n ^ ((d - 1) * 2) ≤ ↑n ^ (d + 1)
      exact pow_le_pow_right₀ hn (by omega)
    grw [few]
    --> ⊢ ↑n * (C * α * (c * ↑n ^ (d - 1))) + 2 / √π * α * ((c * ↑n ^ (d - 1)) ^ 2 / ↑n) ≤ …
    linear_combination
      2 / √π * α * c ^ 2 * this + C * α * c * pow_sub_one_mul (NeZero.ne d) (n : ℝ)

/-- Fractional charges on the surface may be rounded. -/
theorem exists_isScreened_rounding [NeZero d] (hd : d ≤ 4) (a : Fin d → Point d) (hc : 0 ≤ c) :
    ∃ C, ∀ n ≥ 1, ∀ J : Finset (Site d), #J ≤ c * (n : ℕ) ^ (d - 1) → ∀ w : Site d → ℝ,
      (∀ i, w i ∈ Icc 0 1) → ∃ S ⊆ J, IsScreened C n fun k =>
        ‖∑ i ∈ J, w i • Complex.exp (⟪sitePos a i, k⟫ * .I) - waveSum a S k‖ := by
  let σ := longWaves d 1 + .dirac 0
  refine ⟨σ.real univ * c, fun n hn J few w hw => ?_⟩
  --> n : ℕ;  hn : n ≥ 1;  J : Finset (Site d);  few : ↑(#J) ≤ c * ↑n ^ (d - 1);  w : Site d → ℝ
  --> hw : ∀ (i : Site d), w i ∈ Icc 0 1  ⊢ ∃ S ⊆ J, IsScreened (σ.real univ * c) n …
  obtain ⟨S, sub, mean⟩ := exists_rounding (σ := σ) (v := fun i k => .exp (⟪sitePos a i, k⟫ * .I))
    (by fun_prop) (by simp) hw J
  --> S : Finset (Site d);  sub : S ⊆ J
  --> mean : MeanLe σ (fun k => ‖∑ i ∈ J, w i • Complex.exp (↑⟪(sitePos a) i, k⟫ * Complex.I) - ∑ i ∈ S, Complex.exp (↑⟪(sitePos a) i, k⟫ * Complex.I)‖ ^ 2) (σ.real univ * ↑(#J))
  have part {τ} (le : τ ≤ σ) {α : ℝ} (hα : 1 ≤ α * n) :
      MeanLe τ _ (σ.real univ * c * α * n ^ d) := ⟨mean.1.mono_measure le, by
    --> τ : Measure (Point d);  le : τ ≤ σ;  α : ℝ;  hα : 1 ≤ α * ↑n
    --> ⊢ ∫ (ω : Point d), ‖∑ i ∈ J, w i • Complex.exp (↑⟪(sitePos a) i, ω⟫ * Complex.I) - ∑ i ∈ S, Complex.exp (↑⟪(sitePos a) i, ω⟫ * Complex.I)‖ ^ 2 ∂τ ≤ σ.real univ * c * α * ↑n ^ d
    grw [integral_mono_measure le (.of_forall fun _ => sq_nonneg _) mean.1, mean.2, few,
      ← pow_sub_one_mul (NeZero.ne d)]
    --> ⊢ σ.real univ * (c * ↑n ^ (d - 1)) ≤ σ.real univ * c * α * (↑n ^ (d - 1) * ↑n)
    linear_combination σ.real univ * c * n ^ (d - 1) * hα⟩
  --> part : ∀ {τ : Measure (Point d)}, τ ≤ σ → ∀ {α : ℝ}, 1 ≤ α * ↑n → MeanLe τ (fun k => ‖∑ i ∈ J, w i • Complex.exp (↑⟪(sitePos a) i, k⟫ * Complex.I) - ∑ i ∈ S, Complex.exp (↑⟪(sitePos a) i, k⟫ * Complex.I)‖ ^ 2) (σ.real univ * c * α * ↑n ^ d)
  refine ⟨S, sub, ?_, fun α hα => part (Measure.le_add_right (longWaves_le hd hα.2))⟩
  --> ⊢ ‖∑ i ∈ J, w i • Complex.exp (↑⟪(sitePos a) i, 0⟫ * Complex.I) - waveSum a S 0‖ ^ 2 ≤ σ.real univ * c * ↑n ^ d
  simpa [waveSum] using (part (Measure.le_add_left le_rfl) (α := 1) (by simpa)).le

open scoped Classical in
/-- Shift some sites on the surface by a random vector `y`, and let the set of those with a charge
depend on `y`. Some fixed set has nearly the same effect. -/
theorem exists_isScreened_random [NeZero d] (hd : d ≤ 3) (ha : 0 < cellVolume a) (hc : 0 ≤ c)
    {P : Measure (Point d)} [IsProbabilityMeasure P] {U : ℝ} (hU : ∀ᵐ y ∂P, ‖y‖ ≤ U) :
    ∃ C, ∀ n ≥ 1, ∀ J : Finset (Site d), #J ≤ c * (n : ℕ) ^ (d - 1) → ∀ A : Site d → Set (Point d),
      (∀ i, MeasurableSet (A i)) → ∃ S ⊆ J, IsScreened C n fun k =>
        ‖∫ y, .exp (⟪y, k⟫ * .I) * (waveSum a {i ∈ J | y ∈ A i} k - waveSum a S k) ∂P‖ := by
  obtain ⟨C₁, dipoles⟩ := exists_isScreened_dipoles hd ha hc
  --> C₁ : ℝ
  --> dipoles : ∀ {n : ℕ} {I : Finset (Site d)}, ↑(#I) ≤ c * ↑n ^ (d - 1) → IsScreened C₁ n fun k => ‖k‖ * ‖waveSum a I k‖
  obtain ⟨C₂, rounding⟩ := exists_isScreened_rounding (by omega) a hc
  --> C₂ : ℝ
  --> rounding : ∀ n ≥ 1, ∀ (J : Finset (Site d)), ↑(#J) ≤ c * ↑n ^ (d - 1) → ∀ (w : Site d → ℝ), (∀ (i : Site d), w i ∈ Icc 0 1) → ∃ S ⊆ J, IsScreened C₂ n fun k => ‖∑ i ∈ J, w i • Complex.exp (↑⟪(sitePos a) i, k⟫ * Complex.I) - waveSum a S k‖
  refine ⟨2 * (2 * (U ^ 2 * C₁ + U ^ 2 * C₁) + C₂), fun n hn J few A hA => ?_⟩
  -- Without the shift, the mean charges are fractions, which we round.
  --> n : ℕ;  hn : n ≥ 1;  J : Finset (Site d);  few : ↑(#J) ≤ c * ↑n ^ (d - 1);  A : Site d → Set (Point d)
  --> hA : ∀ (i : Site d), MeasurableSet (A i)
  --> ⊢ ∃ S ⊆ J, IsScreened (2 * (2 * (U ^ 2 * C₁ + U ^ 2 * C₁) + C₂)) n …
  obtain ⟨S, sub, noise⟩ :=
    rounding n hn J few (fun i => P.real (A i)) fun _ => ⟨measureReal_nonneg, measureReal_le_one⟩
  --> S : Finset (Site d);  sub : S ⊆ J
  --> noise : IsScreened C₂ n fun k => ‖∑ i ∈ J, P.real (A i) • Complex.exp (↑⟪(sitePos a) i, k⟫ * Complex.I) - waveSum a S k‖
  let F (k y) := waveSum a {i ∈ J | y ∈ A i} k - waveSum a S k
  have sum (k y) : waveSum a {i ∈ J | y ∈ A i} k =
      ∑ i ∈ J, (A i).indicator (fun _ => .exp (⟪sitePos a i, k⟫ * .I)) y := Finset.sum_filter ..
  --> sum : ∀ (k y : Point d), waveSum a ({i ∈ J | y ∈ A i}) k = ∑ i ∈ J, (A i).indicator (fun x => Complex.exp (↑⟪(sitePos a) i, k⟫ * Complex.I)) y
  have meas : Measurable (uncurry F) := by
    simp only [F, uncurry_def, sum]
    --> ⊢ Measurable fun p => ∑ i ∈ J, (A i).indicator (fun x => Complex.exp (↑⟪(sitePos a) i, p.1⟫ * Complex.I)) p.2 - waveSum a S p.1
    exact (J.measurable_sum fun i _ => .ite (measurable_snd (hA i)) (by fun_prop) (by fun_prop)).sub
      (by fun_prop)
  have bounded (k y) : ‖F k y‖ ≤ #J + #S := by
    grw [norm_sub_le, norm_waveSum_le, norm_waveSum_le, Finset.card_filter_le]
  -- The shift adds a dipole at each site.
  have part {I} (sub : I ⊆ J) := (dipoles (I := I) (le_trans (by gcongr) few)).const_mul U
  --> part : ∀ {I : Finset (Site d)}, I ⊆ J → IsScreened (U ^ 2 * C₁) n fun x => U * (‖x‖ * ‖waveSum a I x‖)
  have shift := IsScreened.integral (F := fun k y => (.exp (⟪y, k⟫ * .I) - 1) * F k y)
    (hU.mono fun y hy => (part (J.filter_subset (y ∈ A ·))).add (part sub) (by fun_prop) fun k => by
      --> y : Point d;  hy : ‖y‖ ≤ U;  k : Point d
      --> ⊢ ‖(Complex.exp (↑⟪y, k⟫ * Complex.I) - 1) * F k y‖ ≤ U * (‖k‖ * ‖waveSum a ({x ∈ J | y ∈ A x}) k‖) + U * (‖k‖ * ‖waveSum a S k‖)
      have := (norm_nonneg y).trans hy
      --> this : 0 ≤ U
      grw [norm_mul, mul_comm _ Complex.I, norm_exp_I_mul_ofReal_sub_one_le, norm_inner_le_norm, hy,
        norm_sub_le]
      --> ⊢ U * ‖k‖ * (‖waveSum a ({i ∈ J | y ∈ A i}) k‖ + ‖waveSum a S k‖) ≤ …
      linarith)
    (.mul (by fun_prop) meas) fun k y => norm_mul_le_of_le
      (norm_sub_le_of_le (Complex.norm_exp_ofReal_mul_I _).le le_rfl) (bounded k y)
  --> shift : IsScreened (2 * (U ^ 2 * C₁ + U ^ 2 * C₁)) n fun x => ‖∫ (y : Point d), (Complex.exp (↑⟪y, x⟫ * Complex.I) - 1) * F x y ∂P‖
  refine ⟨S, sub, shift.add noise
    (Measurable.mul (by fun_prop) meas).stronglyMeasurable.integral_prod_right.measurable
    fun k => le_of_eq_of_le (congrArg _ ?_) (norm_add_le ..)⟩
  --> k : Point d
  --> ⊢ … = ∫ (y : Point d), (Complex.exp (↑⟪y, k⟫ * Complex.I) - 1) * F k y ∂P + (∑ i ∈ J, P.real (A i) • Complex.exp (↑⟪(sitePos a) i, k⟫ * Complex.I) - waveSum a S k)
  have int : Integrable (F k) P :=
    .of_bound meas.of_uncurry_left.aestronglyMeasurable _ (.of_forall (bounded k))
  have each (i) (_ : i ∈ J) :=
    (integrable_const (μ := P) (Complex.exp (⟪sitePos a i, k⟫ * .I))).indicator (hA i)
  --> each : ∀ i ∈ J, Integrable ((A i).indicator fun x => Complex.exp (↑⟪(sitePos a) i, k⟫ * Complex.I)) P
  simp only [sub_one_mul]
  --> ⊢ … = ∫ (y : Point d), Complex.exp (↑⟪y, k⟫ * Complex.I) * F k y - F k y ∂P + …
  rw [integral_sub (int.bdd_mul (c := 1) (by fun_prop) (by simp)) int]
  --> ⊢ … = ∫ (a : Point d), Complex.exp (↑⟪a, k⟫ * Complex.I) * F k a ∂P - ∫ (a : Point d), F k a ∂P + …
  simp [F, sum, integral_sub (integrable_finsetSum J each), integral_finsetSum J each, hA]

/-! ## Choosing the sites -/

/-- The background's charge in one cell of the crystal. -/
noncomputable def cellCharge (a e : Fin d → Point d) : Measure (Point d) :=
  uniformCharge (cellVolume e)⁻¹ (cells a {0})

theorem isFiniteMeasure_cellCharge (ha : 0 < cellVolume a) (e : Fin d → Point d) :
    IsFiniteMeasure (cellCharge a e) :=
  ⟨by simp [cellCharge, uniformCharge, volume_cell ha, ENNReal.mul_lt_top]⟩

theorem cellCharge_univ (ha : 0 < cellVolume a) (he : 0 < cellVolume e) :
    (cellCharge a e).real univ = filling a e := by
  simp [cellCharge, uniformCharge, Measure.real, volume_cell ha, ha.le, he.le, filling,
    div_eq_inv_mul]

theorem ae_cellCharge (ha : 0 < cellVolume a) : ∀ᵐ y ∂cellCharge a e, ‖y‖ ≤ ‖cellMap a‖ :=
  Measure.ae_smul_measure (ae_restrict_of_forall_mem (measurableSet_cells ha _)
    fun y hy => by simpa using exists_near_of_mem_cells hy) _

theorem integrable_planeWave {μ : Measure (Point d)} [IsFiniteMeasure μ] (k : Point d) :
    Integrable (fun y => Complex.exp (⟪y, k⟫ * .I)) μ :=
  .of_bound (by fun_prop) 1 (.of_forall fun _ => (Complex.norm_exp_ofReal_mul_I _).le)

/-- The Fourier transform of a background that covers the cells `I`, less that of the true one. -/
noncomputable def mismatch (a e : Fin d → Point d) (n : ℕ) (I : Finset (Site d))
    (k : Point d) : ℂ :=
  charFun (cellCharge a e) k * waveSum a I k - charFun (backgroundCharge e n) k

open scoped Classical in
/-- The background is an average of shifted crystals, each of which ends at the faces. -/
theorem mismatch_eq (ha : 0 < cellVolume a) (he : 0 < cellVolume e) {J : Finset (Site d)}
    (cover : container e n ⊆ cells a J) (I : Finset (Site d)) (k : Point d) :
    mismatch a e n I k = filling a e • ∫ y, .exp (⟪y, k⟫ * .I) *
      (waveSum a I k - waveSum a {i ∈ J | sitePos a i + y ∈ container e n} k) ∂cellCharge a a := by
  have : Fact (volume (cells a {0}) < ⊤) := ⟨by simp [volume_cell ha]⟩
  have meas := (isCompact_container e n).measurableSet
  --> meas : MeasurableSet (container e n)
  let F := (container e n).indicator fun y => Complex.exp (⟪y, k⟫ * .I)
  have shifted (i) (_ : i ∈ J) :
      Integrable F ((volume.restrict (cells a {0})).map (sitePos a i + ·)) :=
    (integrable_planeWave k).indicator meas
  have each (i hi) : IntegrableOn (fun y => F (sitePos a i + y)) (cells a {0}) :=
    (shifted i hi).comp_measurable (by fun_prop)
  have total := integral_finsetSum_measure shifted
  --> total : ∫ (a : Point d), F a ∂∑ i ∈ J, Measure.map (fun x => (sitePos a) i + x) (volume.restrict (cells a {0})) = ∑ i ∈ J, ∫ (a : Point d), F a ∂Measure.map (fun x => (sitePos a) i + x) (volume.restrict (cells a {0}))
  rw [← restrict_cells ha, setIntegral_indicator meas, inter_eq_right.2 cover] at total
  --> total : ∫ (x : Point d) in container e n, Complex.exp (↑⟪x, k⟫ * Complex.I) ∂volume = …
  have sum (y) : .exp (⟪y, k⟫ * .I) * waveSum a {i ∈ J | sitePos a i + y ∈ container e n} k =
      ∑ i ∈ J, F (sitePos a i + y) := by
    simp [waveSum, Finset.sum_filter, Finset.mul_sum, F, indicator, ← Complex.exp_add,
      inner_add_left, add_mul, add_comm]
  simp only [mismatch, charFun_apply, cellCharge, uniformCharge, integral_smul_measure, total,
    (measurableEmbedding_addLeft _).integral_map, mul_sub, sum, smul_mul_assoc, ← smul_sub]
  --> ⊢ (ENNReal.ofReal (cellVolume e)⁻¹).toReal • ((∫ (x : Point d) in cells a {0}, Complex.exp (↑⟪x, k⟫ * Complex.I) ∂volume) * waveSum a I k - ∑ x ∈ J, ∫ (x_1 : Point d) in cells a {0}, F ((sitePos a) x + x_1) ∂volume) = filling a e • (ENNReal.ofReal (cellVolume a)⁻¹).toReal • ∫ (y : Point d) in cells a {0}, Complex.exp (↑⟪y, k⟫ * Complex.I) * waveSum a I k - ∑ i ∈ J, F ((sitePos a) i + y) ∂volume
  rw [integral_sub ((integrable_planeWave k).mul_const _) (integrable_finsetSum J each),
    integral_mul_const, integral_finsetSum J each, smul_smul]
  --> ⊢ … = (filling a e * …) • ((∫ (a : Point d) in cells a {0}, Complex.exp (↑⟪a, k⟫ * Complex.I) ∂volume) * waveSum a I k - ∑ i ∈ J, ∫ (a_1 : Point d) in cells a {0}, F ((sitePos a) i + a_1))
  congr 1
  --> ⊢ (ENNReal.ofReal (cellVolume e)⁻¹).toReal = filling a e * (ENNReal.ofReal (cellVolume a)⁻¹).toReal
  simp [filling, ha.le, he.le, field]

/-- Cells that screen the background are neutral, up to `O(√N)`. -/
theorem IsScreened.abs_charge_le {I : Finset (Site d)} (h : IsScreened c n (‖mismatch a e n I ·‖))
    (ha : 0 < cellVolume a) (he : 0 < cellVolume e) :
    |#I * filling a e - n ^ d| ≤ √c * √(n ^ d) := by
  have all : (backgroundCharge e n).real univ = n ^ d := by
    simp [uniformCharge, he.le, volume_container he, he.ne']
  grw [← sqrt_mul' c (by positivity), ← le_sqrt_of_sq_le h.charge, ← norm_eq_abs,
    ← Complex.norm_real]
  --> ⊢ ‖↑(↑(#I) * filling a e - ↑n ^ d)‖ ≤ ‖mismatch a e n I 0‖
  simp [mismatch, waveSum, cellCharge_univ ha he, all, mul_comm]

/-- **Some cells of any lattice screen the background.** -/
theorem exists_isScreened_mismatch [NeZero d] (hd : d ≤ 3) (ha : 0 < cellVolume a)
    (he : 0 < cellVolume e) : ∃ c, ∀ᶠ n in atTop, ∃ I : Finset (Site d),
      (∀ i ∈ I, Touches a e n i) ∧ IsScreened c n (‖mismatch a e n I ·‖) := by
  classical
  have : IsProbabilityMeasure (cellCharge a a) :=
    isProbabilityMeasure_iff_real.2 ((cellCharge_univ ha ha).trans (div_self ha.ne'))
  obtain ⟨c, hc, few⟩ := exists_card_rim_le ha he ‖cellMap a‖
  --> c : ℝ;  hc : c ≥ 0
  --> few : ∀ᶠ (n : ℕ) in atTop, ∀ (I : Finset (Site d)), (∀ i ∈ I, Touches a e n i) → (∀ i ∈ I, ∃ z ∉ container e n, dist z ((sitePos a) i) ≤ ‖cellMap a‖) → ↑(#I) ≤ c * ↑n ^ (d - 1)
  obtain ⟨C, choice⟩ := exists_isScreened_random hd ha hc (ae_cellCharge (e := a) ha)
  --> C : ℝ
  --> choice : ∀ n ≥ 1, ∀ (J : Finset (Site d)), ↑(#J) ≤ c * ↑n ^ (d - 1) → ∀ (A : Site d → Set (Point d)), (∀ (i : Site d), MeasurableSet (A i)) → ∃ S ⊆ J, IsScreened C n fun k => ‖∫ (y : Point d), Complex.exp (↑⟪y, k⟫ * Complex.I) * (waveSum a ({i ∈ J | y ∈ A i}) k - waveSum a S k) ∂cellCharge a a‖
  refine ⟨‖filling a e‖ ^ 2 * C, (few.and (eventually_ge_atTop 1)).mono fun n ⟨few, hn⟩ => ?_⟩
  -- Cover the container with cells, and remove a suitable set `S` of those at its rim.
  --> n : ℕ
  --> x✝ : (∀ (I : Finset (Site d)), (∀ i ∈ I, Touches a e n i) → (∀ i ∈ I, ∃ z ∉ container e n, dist z ((sitePos a) i) ≤ ‖cellMap a‖) → ↑(#I) ≤ c * ↑n ^ (d - 1)) ∧ 1 ≤ n
  --> few : ∀ (I : Finset (Site d)), (∀ i ∈ I, Touches a e n i) → (∀ i ∈ I, ∃ z ∉ container e n, dist z ((sitePos a) i) ≤ ‖cellMap a‖) → ↑(#I) ≤ c * ↑n ^ (d - 1)
  --> hn : 1 ≤ n
  --> ⊢ ∃ I, (∀ i ∈ I, Touches a e n i) ∧ IsScreened (‖filling a e‖ ^ 2 * C) n fun x => ‖mismatch a e n I x‖
  obtain ⟨J, cover, touches⟩ := exists_cover ha (isCompact_container e n)
  --> J : Finset (Site d);  cover : container e n ⊆ cells a ↑J
  --> touches : ∀ i ∈ J, ∃ y ∈ container e n, dist y ((sitePos a) i) ≤ ‖cellMap a‖
  obtain ⟨S, sub, screened⟩ :=
    choice n hn {i ∈ J | ∃ z ∉ container e n, dist z (sitePos a i) ≤ ‖cellMap a‖}
      (few _ (fun i hi => touches i (Finset.filter_subset _ _ hi)) (by simp))
      (fun i => {y | sitePos a i + y ∉ container e n})
      fun i => measurable_const_add _ (isCompact_container e n).measurableSet.compl
  --> S : Finset (Site d);  sub : S ⊆ {i ∈ J | ∃ z ∉ container e n, dist z ((sitePos a) i) ≤ ‖cellMap a‖}
  --> screened : IsScreened C n fun k => ‖∫ (y : Point d), Complex.exp (↑⟪y, k⟫ * Complex.I) * (waveSum a ({i ∈ {i ∈ J | ∃ z ∉ container e n, dist z ((sitePos a) i) ≤ ‖cellMap a‖} | y ∈ {y | (sitePos a) i + y ∉ container e n}}) k - waveSum a S k) ∂cellCharge a a‖
  refine ⟨J \ S, fun i hi => touches i (Finset.sdiff_subset hi), ?_⟩
  --> ⊢ IsScreened (‖filling a e‖ ^ 2 * C) n fun x => ‖mismatch a e n (J \ S) x‖
  convert screened.const_mul ‖filling a e‖ using 2 with k
  --> k : Point d
  --> ⊢ ‖mismatch a e n (J \ S) k‖ = ‖filling a e‖ * ‖∫ (y : Point d), Complex.exp (↑⟪y, k⟫ * Complex.I) * (waveSum a ({i ∈ {i ∈ J | ∃ z ∉ container e n, dist z ((sitePos a) i) ≤ ‖cellMap a‖} | y ∈ {y | (sitePos a) i + y ∉ container e n}}) k - waveSum a S k) ∂cellCharge a a‖
  rw [mismatch_eq ha he cover, norm_smul]
  --> ⊢ ‖filling a e‖ * ‖∫ (y : Point d), Complex.exp (↑⟪y, k⟫ * Complex.I) * (waveSum a (J \ S) k - waveSum a ({i ∈ J | (sitePos a) i + y ∈ container e n}) k) ∂cellCharge a a‖ = …
  congr 2
  --> ⊢ ∫ (y : Point d), Complex.exp (↑⟪y, k⟫ * Complex.I) * (waveSum a (J \ S) k - waveSum a ({i ∈ J | (sitePos a) i + y ∈ container e n}) k) ∂cellCharge a a = ∫ (y : Point d), Complex.exp (↑⟪y, k⟫ * Complex.I) * (waveSum a ({i ∈ {i ∈ J | ∃ z ∉ container e n, dist z ((sitePos a) i) ≤ ‖cellMap a‖} | y ∈ {y | (sitePos a) i + y ∉ container e n}}) k - waveSum a S k) ∂cellCharge a a
  refine integral_congr_ae ((ae_cellCharge ha).mono fun y hy => congrArg _ ?_)
  --> y : Point d;  hy : ‖y‖ ≤ ‖cellMap a‖  ⊢ waveSum a (J \ S) k - … = … - waveSum a S k
  simp only [waveSum]
  --> ⊢ ∑ i ∈ J \ S, Complex.exp (↑⟪(sitePos a) i, k⟫ * Complex.I) - ∑ i ∈ J with (sitePos a) i + y ∈ container e n, Complex.exp (↑⟪(sitePos a) i, k⟫ * Complex.I) = ∑ i ∈ … with …, Complex.exp (↑⟪(sitePos a) i, k⟫ * Complex.I) - ∑ i ∈ S, Complex.exp (↑⟪(sitePos a) i, k⟫ * Complex.I)
  rw [Finset.sum_sdiff_eq_sub (sub.trans (J.filter_subset _)), sub_right_comm,
    ← Finset.sum_sdiff_eq_sub (J.filter_subset _)]
  --> ⊢ ∑ x ∈ J \ {i ∈ J | (sitePos a) i + y ∈ container e n}, Complex.exp (↑⟪(sitePos a) x, k⟫ * Complex.I) - ∑ x ∈ S, Complex.exp (↑⟪(sitePos a) x, k⟫ * Complex.I) = …
  congr 2 with i
  --> i : Site d  ⊢ i ∈ … ↔ i ∈ {i ∈ … | …}
  simp only [← Finset.filter_not, Finset.mem_filter]
  --> ⊢ i ∈ J ∧ (sitePos a) i + y ∉ container e n ↔ (i ∈ J ∧ …) ∧ …
  exact ⟨fun h => ⟨⟨h.1, _, h.2, by simpa⟩, h.2⟩, fun h => ⟨h.1.1, h.2⟩⟩

/-- The sites are distinct, and their cells screen the background without exceeding its charge. -/
structure Fills (a e : Fin d → Point d) (c : ℝ) (n : ℕ) (site : Fin L → Site d) : Prop where
  injective : Injective site
  touches : ∀ i, Touches a e n (site i)
  charge_le : L * filling a e ≤ n ^ d
  screened : IsScreened c n (‖mismatch a e n (.image site .univ) ·‖)

theorem Fills.le_charge {site : Fin L → Site d} (h : Fills a e c n site) (ha : 0 < cellVolume a)
    (he : 0 < cellVolume e) : n ^ d - √c * √(n ^ d) ≤ L * filling a e := by
  simpa [Finset.card_image_of_injective _ h.injective] using
    (abs_le.1 (h.screened.abs_charge_le ha he)).1

/-- The number of sites may fall short of neutrality by any large multiple of `√N`. -/
theorem exists_fills [NeZero d] (hd : d ≤ 3) (ha : 0 < cellVolume a) (he : 0 < cellVolume e) :
    ∀ᶠ x : ℝ in atTop, ∃ c, ∀ᶠ n : ℕ in atTop, ∀ L : ℕ,
      n ^ d - L * filling a e ∈ Icc (x * √(n ^ d)) ((x + 1) * √(n ^ d)) →
        ∃ site : Fin L → Site d, Fills a e c n site := by
  obtain ⟨c, h⟩ := exists_isScreened_mismatch hd ha he
  --> c : ℝ
  --> h : ∀ᶠ (n : ℕ) in atTop, ∃ I, (∀ i ∈ I, Touches a e n i) ∧ IsScreened c n fun x => ‖mismatch a e n I x‖
  have hq : 0 < filling a e := div_pos ha he
  have := isFiniteMeasure_cellCharge ha e
  --> this : IsFiniteMeasure (cellCharge a e)
  refine (eventually_ge_atTop √c).mono fun x hx => ⟨2 * (c + (√c + x + 1) ^ 2 * (1 + 2 / √π)),
    h.mono fun n ⟨I, touches, screened⟩ L ⟨lower, upper⟩ => ?_⟩
  -- Take any `L` of those cells. The charge of the others is only `O(√N)`.
  --> x : ℝ;  hx : √c ≤ x;  n : ℕ
  --> x✝¹ : ∃ I, (∀ i ∈ I, Touches a e n i) ∧ IsScreened c n fun x => ‖mismatch a e n I x‖;  L : ℕ
  --> x✝ : ↑n ^ d - ↑L * filling a e ∈ Icc (x * √(↑n ^ d)) ((x + 1) * √(↑n ^ d));  I : Finset (Site d)
  --> touches : ∀ i ∈ I, Touches a e n i;  screened : IsScreened c n fun x => ‖mismatch a e n I x‖
  --> lower : x * √(↑n ^ d) ≤ ↑n ^ d - ↑L * filling a e
  --> upper : ↑n ^ d - ↑L * filling a e ≤ (x + 1) * √(↑n ^ d)
  --> ⊢ ∃ site, Fills a e (2 * (c + (√c + x + 1) ^ 2 * (1 + 2 / √π))) n site
  obtain ⟨many, few⟩ := abs_le.1 (screened.abs_charge_le ha he)
  --> many : -(√c * √(↑n ^ d)) ≤ ↑(#I) * filling a e - ↑n ^ d
  --> few : ↑(#I) * filling a e - ↑n ^ d ≤ √c * √(↑n ^ d)
  grw [← hx] at lower
  --> lower : √c * √(↑n ^ d) ≤ ↑n ^ d - ↑L * filling a e
  obtain ⟨site, mem⟩ := Embedding.exists_of_card_le_finset (s := I) <|
    (Fintype.card_fin L).trans_le <| Nat.cast_le.1 <| le_of_mul_le_mul_right (by linarith) hq
  --> site : Fin L ↪ Site d;  mem : range ⇑site ⊆ ↑I
  have sub : Finset.univ.image site ⊆ I := Finset.image_subset_iff.2 fun i _ => mem ⟨i, rfl⟩
  refine ⟨site, site.injective, fun i => touches _ (mem ⟨i, rfl⟩), by linarith,
    screened.add (isScreened_sqrt.const_mul _) (by unfold mismatch; fun_prop) fun k => ?_⟩
  --> k : Point d
  --> ⊢ ‖mismatch a e n (Finset.image (⇑site) Finset.univ) k‖ ≤ ‖mismatch a e n I k‖ + (√c + x + 1) * √(↑n ^ d)
  grw [norm_le_insert (mismatch a e n I k), add_le_add_iff_left, mismatch, mismatch,
    sub_sub_sub_cancel_right, ← mul_sub, waveSum, waveSum, ← Finset.sum_sdiff_eq_sub sub,
    ← waveSum, norm_mul, norm_waveSum_le, norm_charFun_le, cellCharge_univ ha he,
    Finset.cast_card_sdiff sub, Finset.card_image_of_injective _ site.injective, Finset.card_fin]
  --> ⊢ filling a e * (↑(#I) - ↑L) ≤ (√c + x + 1) * √(↑n ^ d)
  linarith

/-- Few sites are near the boundary. -/
theorem eventually_strayCount_sites_le [NeZero d] (ha : 0 < cellVolume a) (he : 0 < cellVolume e)
    (D : ℝ) (hε : 0 < ε) :
    ∀ᶠ n : ℕ in atTop, ∀ {L} {site : Fin L → Site d}, Fills a e c n site →
      strayCount (container e n) D (sitePos a ∘ site) * filling a e ≤ ε * n ^ d := by
  have hq : 0 < filling a e := div_pos ha he
  obtain ⟨C, -, few⟩ := exists_card_rim_le ha he D
  --> C : ℝ
  --> few : ∀ᶠ (n : ℕ) in atTop, ∀ (I : Finset (Site d)), (∀ i ∈ I, Touches a e n i) → (∀ i ∈ I, ∃ z ∉ container e n, dist z ((sitePos a) i) ≤ D) → ↑(#I) ≤ C * ↑n ^ (d - 1)
  filter_upwards [few, (tendsto_natCast_atTop_atTop.const_mul_atTop hε).eventually_ge_atTop
    (C * filling a e)] with n few large L site h
  --> n : ℕ
  --> few : ∀ (I : Finset (Site d)), (∀ i ∈ I, Touches a e n i) → (∀ i ∈ I, ∃ z ∉ container e n, dist z ((sitePos a) i) ≤ D) → ↑(#I) ≤ C * ↑n ^ (d - 1)
  --> large : C * filling a e ≤ ε * ↑n;  L : ℕ;  site : Fin L → Site d;  h : Fills a e c n site
  rw [strayCount, ← Finset.card_image_of_injective _ h.injective, ← pow_sub_one_mul (NeZero.ne d)]
  --> ⊢ ↑(#(Finset.image site {i | ¬Metric.ball ((⇑(sitePos a) ∘ site) i) D ⊆ container e n})) * filling a e ≤ ε * (↑n ^ (d - 1) * ↑n)
  refine (mul_le_mul_of_nonneg_right (few _ (by simp [h.touches]) ?_) hq.le).trans
    (by linear_combination (n : ℝ) ^ (d - 1) * large)
  --> ⊢ ∀ i ∈ Finset.image site …, ∃ z ∉ container e n, dist z ((sitePos a) i) ≤ D
  simp only [Finset.forall_mem_image, Finset.mem_filter, not_subset]
  --> ⊢ ∀ ⦃x : Fin L⦄, (x ∈ Finset.univ ∧ ∃ a_1 ∈ Metric.ball ((⇑(sitePos a) ∘ site) x) D, a_1 ∉ container e n) → ∃ z ∉ container e n, dist z ((sitePos a) (site x)) ≤ D
  exact fun i ⟨_, z, near, outside⟩ => ⟨z, outside, le_of_lt near⟩

end Jellium.Crystal

end Crystal.Screening

section Crystal.MeanField

/-! # The electrostatics of a smeared crystal

Put a copy of the charge distribution `μ` at each site of a crystal that fills the container, and
leave out the interactions between nearby sites. We show that the energy per site is at most what it
is in the infinite crystal, whose conditionally convergent sums are defined by Ewald's method.

The Gaussians in `1 / r` that are narrower than `1 / α` hardly see the boundary. The wider ones
contribute only `O(α)` per electron, because each copy differs from a cell of the background by no
more than a quadrupole. -/

open MeasureTheory Set Filter Metric Function Real Topology
open scoped RealInnerProductSpace

namespace Jellium.Crystal

variable {d L n : ℕ} {a e : Fin d → Point d} {μ : Measure (Point d)} {f : Point d → ℝ}
  {c α ε U W : ℝ}

/-- A copy of the charge `μ` at each of the points `R`. -/
noncomputable abbrev copies (R : Config d L) (μ : Measure (Point d)) : Measure (Point d) :=
  ∑ i, μ.map (R i + ·)

/-- `μ` has bounded support, and the same charge and dipole moment as a cell of the background. -/
structure Neutralises (a e : Fin d → Point d) (μ : Measure (Point d)) : Prop where
  bounded : ∃ U, ∀ᵐ y ∂μ, ‖y‖ ≤ U
  charge : μ.real univ = filling a e
  dipole : ∫ y, y ∂μ = ∫ y, y ∂cellCharge a e

variable [IsFiniteMeasure μ]

theorem integral_copies (hf : BddCont f) (R : Config d L) :
    ∫ y, f y ∂copies R μ = ∑ i, ∫ y, f (R i + y) ∂μ := by
  rw [integral_finsetSum_measure fun i _ => hf.integrable measurable_id']
  --> ⊢ ∑ i, ∫ (a : Point d), f a ∂Measure.map (fun x => R i + x) μ = ∑ i, ∫ (y : Point d), f (R i + y) ∂μ
  exact Finset.sum_congr rfl fun i _ => (measurableEmbedding_addLeft _).integral_map f

theorem BddCont.chargePotential (hf : BddCont f) : BddCont (chargePotential f μ) :=
  have ⟨_, C, hC⟩ := hf
  ⟨continuous_of_dominated (fun _ => by fun_prop) (fun _ => .of_forall fun _ => hC _)
    (integrable_const C) (.of_forall fun _ => by fun_prop), _,
    fun _ => norm_integral_le_of_norm_le_const (.of_forall fun _ => hC _)⟩

theorem mutualEnergy_copies (hf : BddCont f) (R : Config d L) :
    mutualEnergy f (copies R μ) (copies R μ) =
      ∑ i, ∫ p, ∑ j, f (R i - R j + (p.1 - p.2)) ∂μ.prod μ := by
  rw [mutualEnergy, integral_copies hf.chargePotential]
  --> ⊢ ∑ i, ∫ (y : Point d), chargePotential f (copies R μ) (R i + y) ∂μ = …
  refine Finset.sum_congr rfl fun i _ => ?_
  --> i : Fin L;  x✝ : i ∈ Finset.univ
  --> ⊢ ∫ (y : Point d), chargePotential f (copies R μ) (R i + y) ∂μ = ∫ (p : Point d × Point d), ∑ j, f (R i - R j + (p.1 - p.2)) ∂μ.prod μ
  rw [integral_prod _ (integrable_finsetSum _ fun _ _ => hf.integrable (by fun_prop))]
  --> ⊢ … = ∫ (x : Point d), ∫ (y : Point d), ∑ i_1, f (R i - R i_1 + ((x, y).1 - (x, y).2)) ∂μ ∂μ
  congr 1 with y
  --> y : Point d  ⊢ … = ∫ (y_1 : Point d), ∑ i_1, f (R i - R i_1 + ((y, y_1).1 - (y, y_1).2)) ∂μ
  rw [chargePotential, integral_copies (hf.comp (by fun_prop)),
    integral_finsetSum _ fun _ _ => hf.integrable (by fun_prop)]
  --> ⊢ ∑ i_1, ∫ (y_1 : Point d), f (R i + y - (R i_1 + y_1)) ∂μ = ∑ i_1, ∫ (a : Point d), f (R i - R i_1 + ((y, a).1 - (y, a).2)) ∂μ
  simp only [add_sub_add_comm]

/-! ## Long wavelengths -/

theorem charFun_copies {site : Fin L → Site d} (inj : Injective site) (k : Point d) :
    charFun (copies (sitePos a ∘ site) μ) k = charFun μ k * waveSum a (.image site .univ) k := by
  rw [waveSum, Finset.sum_image inj.injOn, Finset.mul_sum, charFun_apply,
    integral_finsetSum_measure fun i _ => integrable_planeWave k]
  --> ⊢ ∑ i, ∫ (a : Point d), Complex.exp (↑⟪a, k⟫ * Complex.I) ∂Measure.map (fun x => (⇑(sitePos a) ∘ site) i + x) μ = ∑ i, charFun μ k * Complex.exp (↑⟪(sitePos a) (site i), k⟫ * Complex.I)
  exact Finset.sum_congr rfl fun i _ => charFun_map_const_add ..

theorem norm_cexp_sub_linear_le (t : ℝ) : ‖Complex.exp (t * .I) - 1 - t * .I‖ ≤ 3 * |t| ^ 2 := by
  have norm : ‖t * Complex.I‖ = |t| := by simp
  rcases le_total |t| 1 with h | h
  · grw [Complex.norm_exp_sub_one_sub_id_le (norm.trans_le h), norm]
    linarith [sq_nonneg |t|]
  · grw [norm_sub_le, norm_sub_le, norm, Complex.norm_exp_ofReal_mul_I, norm_one]
    nlinarith

/-- The multipole expansion, up to the dipole. -/
theorem Neutralises.exists_multipole (h : Neutralises a e μ) :
    ∃ C, ∀ k, ‖charFun μ k - filling a e - ⟪k, ∫ y, y ∂cellCharge a e⟫ * .I‖ ≤ C * ‖k‖ ^ 2 := by
  obtain ⟨U, hU⟩ := h.bounded
  --> U : ℝ;  hU : ∀ᵐ (y : Point d) ∂μ, ‖y‖ ≤ U
  have int : Integrable (fun y => y) μ := .of_bound (by fun_prop) U hU
  refine ⟨3 * U ^ 2 * μ.real univ, fun k => ?_⟩
  --> k : Point d  ⊢ … ≤ 3 * U ^ 2 * μ.real univ * ‖k‖ ^ 2
  have : ‖∫ y, Complex.exp (⟪y, k⟫ * .I) - 1 - ⟪y, k⟫ * .I ∂μ‖ ≤ 3 * (U * ‖k‖) ^ 2 * μ.real univ :=
    norm_integral_le_of_norm_le_const <| hU.mono fun y hy => by
      --> y : Point d;  hy : ‖y‖ ≤ U
      --> ⊢ ‖Complex.exp (↑⟪y, k⟫ * Complex.I) - 1 - ↑⟪y, k⟫ * Complex.I‖ ≤ 3 * (U * ‖k‖) ^ 2
      grw [norm_cexp_sub_linear_le, abs_real_inner_le_norm, hy]
  rw [integral_sub ((integrable_planeWave k).sub' (integrable_const 1))
    (.mul_const (by exact (int.inner_const (𝕜 := ℝ) k).ofReal) _),
    integral_mul_const, integral_sub (integrable_planeWave k) (integrable_const 1),
    integral_complex_ofReal, ← charFun_apply] at this
  --> this : ‖charFun μ k - ∫ (a : Point d), 1 ∂μ - ↑(∫ (x : Point d), ⟪x, k⟫ ∂μ) * Complex.I‖ ≤ 3 * (U * ‖k‖) ^ 2 * μ.real univ
  simp only [real_inner_comm k, integral_inner int, integral_const, Complex.real_smul, mul_one]
    at this
  --> this : ‖charFun μ k - ↑(μ.real univ) - ↑⟪k, ∫ (x : Point d), x ∂μ⟫ * Complex.I‖ ≤ 3 * (U * ‖k‖) ^ 2 * μ.real univ
  rw [← h.charge, ← h.dipole]
  --> ⊢ ‖charFun μ k - ↑(μ.real univ) - ↑⟪k, ∫ (y : Point d), y ∂μ⟫ * Complex.I‖ ≤ 3 * U ^ 2 * μ.real univ * ‖k‖ ^ 2
  linarith

/-- The copies screen the background as well as its own cells do. -/
theorem Neutralises.exists_isScreened (h : Neutralises a e μ) (hd : d ≤ 4) (ha : 0 < cellVolume a)
    (he : 0 < cellVolume e) (c : ℝ) :
    ∃ C, ∀ {n L} {site : Fin L → Site d}, Fills a e c n site → IsScreened C n fun k =>
      ‖charFun (copies (sitePos a ∘ site) μ) k - charFun (backgroundCharge e n) k‖ := by
  have := isFiniteMeasure_cellCharge ha e
  --> this : IsFiniteMeasure (cellCharge a e)
  obtain ⟨C₁, h₁⟩ := h.exists_multipole
  --> C₁ : ℝ
  --> h₁ : ∀ (k : Point d), ‖charFun μ k - ↑(filling a e) - ↑⟪k, ∫ (y : Point d), y ∂cellCharge a e⟫ * Complex.I‖ ≤ C₁ * ‖k‖ ^ 2
  obtain ⟨C₂, h₂⟩ := exists_multipole ⟨⟨_, ae_cellCharge ha⟩, cellCharge_univ ha he, rfl⟩
  --> C₂ : ℝ
  --> h₂ : ∀ (k : Point d), ‖charFun (cellCharge a e) k - ↑(filling a e) - ↑⟪k, ∫ (y : Point d), y ∂cellCharge a e⟫ * Complex.I‖ ≤ C₂ * ‖k‖ ^ 2
  obtain ⟨C, quadrupoles⟩ := exists_isScreened_quadrupoles hd ha (filling a e)⁻¹
  --> C : ℝ
  --> quadrupoles : ∀ {n : ℕ} {I : Finset (Site d)}, ↑I.card ≤ (filling a e)⁻¹ * ↑n ^ d → IsScreened C n fun k => ‖k‖ ^ 2 * ‖waveSum a I k‖
  refine ⟨_, fun {n L site} fills => fills.screened.add
    ((quadrupoles (I := .image site .univ) ?_).const_mul (C₁ + C₂)) (by fun_prop) fun k => ?_⟩
  --> n L : ℕ;  site : Fin L → Site d;  fills : Fills a e c n site
  --> ⊢ ↑(Finset.image site Finset.univ).card ≤ (filling a e)⁻¹ * ↑n ^ d
  · rw [Finset.card_image_of_injective _ fills.injective, Finset.card_fin]
    --> ⊢ ↑L ≤ (filling a e)⁻¹ * ↑n ^ d
    exact (le_inv_mul_iff₀' (div_pos ha he)).2 fills.charge_le
  --> n L : ℕ;  site : Fin L → Site d;  fills : Fills a e c n site;  k : Point d
  --> ⊢ … ≤ ‖mismatch a e n (Finset.image site Finset.univ) k‖ + (C₁ + C₂) * (‖k‖ ^ 2 * ‖waveSum a (Finset.image site Finset.univ) k‖)
  · have close : ‖charFun μ k - charFun (cellCharge a e) k‖ ≤ (C₁ + C₂) * ‖k‖ ^ 2 := by
      simpa [add_mul] using norm_sub_le_of_le (h₁ k) (h₂ k)
    grw [← mul_assoc, ← close, ← norm_mul, ← norm_add_le, charFun_copies fills.injective, mismatch]
    --> ⊢ ‖charFun μ k * … - charFun (backgroundCharge e n) k‖ ≤ ‖charFun (cellCharge a e) k * waveSum a (Finset.image site Finset.univ) k - charFun (backgroundCharge e n) k + (charFun μ k - charFun (cellCharge a e) k) * waveSum a (Finset.image site Finset.univ) k‖
    exact le_of_eq (congrArg _ (by ring))

/-! ## Short wavelengths -/

theorem coulombKernel_le_ewald (hα : 0 ≤ α) (r : Point d) :
    coulombKernel r ≤ ewaldLong α r + ewaldShort α r := by
  rcases eq_or_ne r 0 with rfl | hr
  --> ⊢ coulombKernel 0 ≤ ewaldLong α 0 + ewaldShort α 0
  · exact coulombKernel_zero.trans_le (add_nonneg (coulombBand_nonneg ..) (coulombBand_nonneg ..))
  --> hr : r ≠ 0
  · exact (coulombKernel_eq_ewald hα hr).le

/-- Ewald's split of the background's energy and of its potential. -/
theorem background_ewald (hd : 2 ≤ d) (hα : 0 < α) (e : Fin d → Point d) (n : ℕ) :
    letI ν := backgroundCharge e n
    mutualEnergy coulombKernel ν ν =
      mutualEnergy (ewaldLong α) ν ν + mutualEnergy (ewaldShort α) ν ν ∧
    ∀ r, chargePotential coulombKernel ν r =
      chargePotential (ewaldLong α) ν r + chargePotential (ewaldShort α) ν r := by
  have : NeZero d := ⟨by omega⟩
  have split {N} (x : Config d N) := jelliumEnergy_eq_add (x := x) (ρ := (cellVolume e)⁻¹)
    (fun _ => coulombKernel_eq_ewald hα.le) (bddCont_ewaldLong hα.le).continuous.locallyIntegrable
    (integrable_ewaldShort hd hα).locallyIntegrable (isCompact_container e n)
  --> split : ∀ {N : ℕ} (x : Config d N), Injective x → jelliumEnergy coulombKernel (uniformCharge (cellVolume e)⁻¹ (container e n)) x = jelliumEnergy (fun x => ewaldLong α x) (uniformCharge (cellVolume e)⁻¹ (container e n)) x + jelliumEnergy (fun x => ewaldShort α x) (uniformCharge (cellVolume e)⁻¹ (container e n)) x
  have zero := split ![] (injective_of_subsingleton _)
  --> zero : jelliumEnergy coulombKernel (uniformCharge (cellVolume e)⁻¹ (container e n)) ![] = jelliumEnergy (fun x => ewaldLong α x) (uniformCharge (cellVolume e)⁻¹ (container e n)) ![] + jelliumEnergy (fun x => ewaldShort α x) (uniformCharge (cellVolume e)⁻¹ (container e n)) ![]
  have one (r) := split ![r] (injective_of_subsingleton _)
  --> one : ∀ (r : Point d), jelliumEnergy coulombKernel (uniformCharge (cellVolume e)⁻¹ (container e n)) ![r] = jelliumEnergy (fun x => ewaldLong α x) (uniformCharge (cellVolume e)⁻¹ (container e n)) ![r] + jelliumEnergy (fun x => ewaldShort α x) (uniformCharge (cellVolume e)⁻¹ (container e n)) ![r]
  simp only [jelliumEnergy, pairEnergy, Fin.sum_univ_zero, Fin.sum_univ_one, Matrix.cons_val_zero,
    show Finset.Iio (0 : Fin 1) = ∅ from rfl, Finset.sum_empty] at zero one
  --> zero : 0 - 0 + mutualEnergy coulombKernel … … / 2 = 0 - 0 + mutualEnergy (fun x => ewaldLong α x) … (uniformCharge (cellVolume e)⁻¹ (container e n)) / 2 + (0 - 0 + mutualEnergy (fun x => ewaldShort α x) (uniformCharge (cellVolume e)⁻¹ (container e n)) (uniformCharge (cellVolume e)⁻¹ (container e n)) / 2)
  exact ⟨by linarith, fun r => by linarith [one r]⟩

/-- Through a short-range kernel, nearly every site feels the attraction of an infinite
background. -/
theorem eventually_le_attraction [NeZero d] (ha : 0 < cellVolume a) (he : 0 < cellVolume e)
    (hf : Integrable f) (pos : ∀ r, 0 ≤ f r) (c U : ℝ) (hε : 0 < ε) :
    ∀ᶠ n : ℕ in atTop, ∀ {L} {site : Fin L → Site d}, Fills a e c n site → ∀ y, ‖y‖ ≤ U →
      n ^ d * ((cellVolume e)⁻¹ * (∫ r, f r) - ε) / filling a e ≤
        ∑ i, chargePotential f (backgroundCharge e n) (sitePos a (site i) + y) := by
  have hq : 0 < filling a e := div_pos ha he
  have hI : 0 ≤ (cellVolume e)⁻¹ * ∫ r, f r := mul_nonneg (by positivity) (integral_nonneg pos)
  obtain ⟨δ, hδ, small⟩ := exists_pos_mul_lt hε (2 * ((cellVolume e)⁻¹ * ∫ r, f r) + 1)
  --> δ : ℝ;  hδ : 0 < δ;  small : (2 * ((cellVolume e)⁻¹ * ∫ (r : Point d), f r) + 1) * δ < ε
  obtain ⟨D, deep⟩ := (eventually_chargePotential_inside (inv_nonneg.2 he.le) hf hδ).exists
  --> D : ℝ
  --> deep : ∀ (S : Set (Point d)) (r : Point d), MeasurableSet S → ball r D ⊆ S → |chargePotential f (uniformCharge (cellVolume e)⁻¹ S) r - (cellVolume e)⁻¹ * ∫ (u : Point d), f u| ≤ δ
  generalize (cellVolume e)⁻¹ * ∫ r, f r = I at *
  --> I : ℝ;  hI : 0 ≤ I;  small : (2 * I + 1) * δ < ε
  --> deep : ∀ (S : Set (Point d)) (r : Point d), MeasurableSet S → ball r D ⊆ S → |… - I| ≤ δ
  --> ⊢ ∀ᶠ (n : ℕ) in atTop, ∀ {L : ℕ} {site : Fin L → Site d}, Fills a e c n site → ∀ (y : Point d), ‖y‖ ≤ U → ↑n ^ d * (I - ε) / filling a e ≤ …
  filter_upwards [eventually_strayCount_sites_le (c := c) ha he (D + U) hδ,
    eventually_mul_sqrt_le (d := d) √c hδ] with n stray rim L site fills y hy
  --> n : ℕ
  --> stray : ∀ {L : ℕ} {site : Fin L → Site d}, Fills a e c n site → ↑(strayCount (container e n) (D + U) (⇑(sitePos a) ∘ site)) * filling a e ≤ δ * ↑n ^ d
  --> rim : √c * √(↑n ^ d) ≤ δ * ↑n ^ d;  L : ℕ;  site : Fin L → Site d;  fills : Fills a e c n site
  --> y : Point d;  hy : ‖y‖ ≤ U
  have := sum_le_strayCount (S := container e n) (D := D + U) (a := δ - I) (b := I)
    (φ := fun r => -chargePotential f (backgroundCharge e n) (r + y))
    (fun r hr => by linarith [(abs_le.1 (deep _ (r + y) (isCompact_container e n).measurableSet
      ((ball_subset_ball' (by simpa)).trans hr))).1])
    (fun r _ => (neg_nonpos.2 (integral_nonneg fun _ => pos _)).trans (by linarith))
    (sitePos a ∘ site)
  --> this : ∑ i, -chargePotential f (backgroundCharge e n) ((⇑(sitePos a) ∘ site) i + y) ≤ ↑L * (δ - I) + I * ↑(strayCount (container e n) (D + U) (⇑(sitePos a) ∘ site))
  simp only [Finset.sum_neg_distrib, comp_apply] at this
  --> this : -∑ x, chargePotential f (backgroundCharge e n) ((sitePos a) (site x) + y) ≤ …
  rw [div_le_iff₀ hq]
  --> ⊢ ↑n ^ d * (I - ε) ≤ (∑ i, chargePotential f (backgroundCharge e n) ((sitePos a) (site i) + y)) * filling a e
  linear_combination filling a e * this + I * (stray fills + rim + fills.le_charge ha he) +
    δ * fills.charge_le + (n : ℝ) ^ d * small.le

/-- Within the distance `W` of the origin, `Φ` bounds the potential of an infinite static crystal
and its background, from which the sites in `B` have been removed. That sum converges only
conditionally. So we damp `1 / r` beyond the distance `1 / α`, and let `α` tend to zero. The
integral is the background's share. -/
def IsCavityBound (a : Fin d → Point d) (B : Finset (Site d)) (W : ℝ) (Φ : Point d → ℝ) : Prop :=
  ∀ ε > 0, ∀ᶠ α in 𝓝[>] 0, ∀ S, Disjoint S B → ∀ w, ‖w‖ ≤ W →
    ∑ i ∈ S, ewaldShort α (sitePos a i + w) ≤
      (∫ r : Point d, ewaldShort α r) / cellVolume a + ε + Φ w

/-- The repulsion between the copies of `μ` at sites whose difference is not in `B`. -/
noncomputable def farRepulsion (a : Fin d → Point d) (B : Finset (Site d)) (site : Fin L → Site d)
    (μ : Measure (Point d)) : ℝ :=
  ∑ i, ∑ j with site i - site j ∉ B,
    ∫ p, coulombKernel (sitePos a (site i - site j) + (p.1 - p.2)) ∂μ.prod μ

/-- Ewald's split of the repulsion between distant sites. The long-range part may include all
pairs. -/
theorem farRepulsion_le {B : Finset (Site d)} {site : Fin L → Site d} {F : Point d × Point d → ℝ}
    (inj : Injective site) (hα : 0 ≤ α) (hF : Integrable F (μ.prod μ)) (h : ∀ᵐ p ∂μ.prod μ,
      ∀ S, Disjoint S B → ∑ i ∈ S, ewaldShort α (sitePos a i + (p.1 - p.2)) ≤ F p) :
    farRepulsion a B site μ ≤
      mutualEnergy (ewaldLong α) (copies (sitePos a ∘ site) μ) (copies (sitePos a ∘ site) μ) +
        L * ∫ p, F p ∂μ.prod μ := by
  rw [mutualEnergy_copies (bddCont_ewaldLong hα), ← nsmul_eq_mul, ← Fin.sum_const,
    ← Finset.sum_add_distrib]
  --> ⊢ farRepulsion a B site μ ≤ ∑ x, (∫ (p : Point d × Point d), ∑ j, ewaldLong α ((⇑(sitePos a) ∘ site) x - (⇑(sitePos a) ∘ site) j + (p.1 - p.2)) ∂μ.prod μ + …)
  refine Finset.sum_le_sum fun i _ => ?_
  --> i : Fin L;  x✝ : i ∈ Finset.univ
  --> ⊢ ∑ j with site i - site j ∉ B, ∫ (p : Point d × Point d), coulombKernel ((sitePos a) (site i - site j) + (p.1 - p.2)) ∂μ.prod μ ≤ ∫ (p : Point d × Point d), ∑ j, ewaldLong α ((⇑(sitePos a) ∘ site) i - (⇑(sitePos a) ∘ site) j + (p.1 - p.2)) ∂μ.prod μ + …
  simp only [comp_apply, ← map_sub]
  --> ⊢ … ≤ ∫ (p : Point d × Point d), ∑ x, ewaldLong α ((sitePos a) (site i - site x) + (p.1 - p.2)) ∂μ.prod μ + …
  let r (j) (p : Point d × Point d) := sitePos a (site i - site j) + (p.1 - p.2)
  have hr (j) : Measurable (r j) := by fun_prop
  have long : Integrable (fun p => ∑ j, ewaldLong α (r j p)) (μ.prod μ) :=
    integrable_finsetSum _ fun j _ => (bddCont_ewaldLong hα).integrable (hr j)
  have le : ∀ᵐ p ∂μ.prod μ,
      ∑ j with site i - site j ∉ B, coulombKernel (r j p) ≤ ∑ j, ewaldLong α (r j p) + F p :=
    h.mono fun p hp => by
    --> p : Point d × Point d
    --> hp : ∀ (S : Finset (Site d)), Disjoint S B → ∑ i ∈ S, ewaldShort α ((sitePos a) i + (p.1 - p.2)) ≤ F p
    --> ⊢ ∑ j with site i - site j ∉ B, coulombKernel (r j p) ≤ ∑ j, ewaldLong α (r j p) + F p
    grw [coulombKernel_le_ewald hα, Finset.sum_add_distrib,
      ← hp (.map ⟨(site i - site ·), sub_right_injective.comp inj⟩ {j | site i - site j ∉ B})
        (by simp [Finset.disjoint_left]), Finset.sum_map]
    --> ⊢ ∑ x with site i - site x ∉ B, ewaldLong α (r x p) + ∑ x with site i - site x ∉ B, ewaldShort α (r x p) ≤ ∑ j, ewaldLong α (r j p) + ∑ x with site i - site x ∉ B, ewaldShort α ((sitePos a) ({ toFun := fun x => site i - site x, inj' := ⋯ } x) + (p.1 - p.2))
    exact add_le_add (Finset.sum_le_univ_sum_of_nonneg fun _ => coulombBand_nonneg ..) le_rfl
  have int (j) (hj : j ∈ ({j | site i - site j ∉ B} : Finset _)) :
      Integrable (fun p => coulombKernel (r j p)) (μ.prod μ) :=
    (long.add hF).mono' (measurable_coulombKernel.comp (hr j)).aestronglyMeasurable <|
      le.mono fun p hp => (norm_of_nonneg (coulombKernel_nonneg _)).trans_le <|
        (Finset.single_le_sum (fun j _ => coulombKernel_nonneg (r j p)) hj).trans hp
  rw [← integral_finsetSum _ int, ← integral_add long hF]
  --> ⊢ ∫ (a : Point d × Point d), ∑ i with site i - site i ∉ B, coulombKernel (r i a) ∂μ.prod μ ≤ ∫ (a : Point d × Point d), ∑ j, ewaldLong α (r j a) + F a ∂μ.prod μ
  exact integral_mono_ae (integrable_finsetSum _ int) (long.add hF) le

/-- **The thermodynamic limit** of the smeared crystal. -/
theorem Neutralises.eventually_meanField_le (h : Neutralises a e μ) (hd : d ∈ Icc 2 4)
    (ha : 0 < cellVolume a) (he : 0 < cellVolume e) {B : Finset (Site d)} {Φ : Point d → ℝ}
    (hΦ : IsCavityBound a B W Φ) (hW : ∀ᵐ p ∂μ.prod μ, ‖p.1 - p.2‖ ≤ W)
    (int : Integrable (fun p => Φ (p.1 - p.2)) (μ.prod μ)) (c : ℝ) (hε : 0 < ε) :
    ∀ᶠ n : ℕ in atTop, ∀ {L} {site : Fin L → Site d}, Fills a e c n site →
      farRepulsion a B site μ / 2 -
        ∑ i, ∫ y, chargePotential coulombKernel (backgroundCharge e n) (sitePos a (site i) + y) ∂μ +
        mutualEnergy coulombKernel (backgroundCharge e n) (backgroundCharge e n) / 2 ≤
        L * (∫ p, Φ (p.1 - p.2) ∂μ.prod μ) / 2 + ε * n ^ d := by
  have : NeZero d := ⟨by grind⟩
  have hq : 0 < filling a e := div_pos ha he
  obtain ⟨U, hU⟩ := h.bounded
  --> U : ℝ;  hU : ∀ᵐ (y : Point d) ∂μ, ‖y‖ ≤ U
  obtain ⟨C, screened⟩ := h.exists_isScreened hd.2 ha he c
  --> C : ℝ
  --> screened : ∀ {n L : ℕ} {site : Fin L → Site d}, Fills a e c n site → IsScreened C n fun k => ‖charFun (copies (⇑(sitePos a) ∘ site) μ) k - charFun (backgroundCharge e n) k‖
  obtain ⟨δ, hδ, small⟩ := exists_pos_mul_lt hε (2 + filling a e / 2)
  -- First choose `α` so small that the long waves and the damping cost little, and then `n`.
  --> δ : ℝ;  hδ : 0 < δ;  small : (2 + filling a e / 2) * δ < ε
  have weak : ∀ᶠ α in 𝓝[>] 0, C * α ≤ δ :=
    nhdsWithin_le_nhds ((tendsto_id.const_mul C).eventually_le_const (by simpa))
  obtain ⟨α, cavity, weak, hα⟩ := ((hΦ δ hδ).and (weak.and (Ioc_mem_nhdsGT one_pos))).exists
  --> α : ℝ
  --> cavity : ∀ (S : Finset (Site d)), Disjoint S B → ∀ (w : Point d), ‖w‖ ≤ W → ∑ i ∈ S, ewaldShort α ((sitePos a) i + w) ≤ (∫ (r : Point d), ewaldShort α r) / cellVolume a + δ + Φ w
  --> weak : C * α ≤ δ;  hα : 0 < α ∧ α ≤ 1
  have short := integrable_ewaldShort hd.1 hα.1
  --> short : Integrable (ewaldShort α) volume
  filter_upwards [eventually_le_attraction ha he short (coulombBand_nonneg _) c U hδ,
    eventually_abs_mutualEnergy_sub_le he short hδ,
    (tendsto_natCast_atTop_atTop.const_mul_atTop hα.1).eventually_ge_atTop 1]
    with n attraction self large L site fills
  --> n : ℕ
  --> attraction : ∀ {L : ℕ} {site : Fin L → Site d}, Fills a e c n site → ∀ (y : Point d), ‖y‖ ≤ U → ↑n ^ d * (((cellVolume e)⁻¹ * ∫ (r : Point d), ewaldShort α r) - δ) / filling a e ≤ ∑ i, chargePotential (ewaldShort α) (backgroundCharge e n) ((sitePos a) (site i) + y)
  --> self : |mutualEnergy (ewaldShort α) (backgroundCharge e n) (backgroundCharge e n) - ↑n ^ d * ((cellVolume e)⁻¹ * ∫ (u : Point d), ewaldShort α u)| ≤ δ * ↑n ^ d
  --> large : 1 ≤ α * ↑n;  L : ℕ;  site : Fin L → Site d;  fills : Fills a e c n site
  have long := ((screened fills).energy α hα large).mutualEnergy_le
  --> long : mutualEnergy (ewaldLong α) (copies (⇑(sitePos a) ∘ site) μ) (copies (⇑(sitePos a) ∘ site) μ) - 2 * mutualEnergy (ewaldLong α) (copies (⇑(sitePos a) ∘ site) μ) (backgroundCharge e n) + mutualEnergy (ewaldLong α) (backgroundCharge e n) (backgroundCharge e n) ≤ C * α * ↑n ^ d
  obtain ⟨selfSplit, split⟩ := background_ewald hd.1 hα.1 e n
  --> selfSplit : mutualEnergy coulombKernel (backgroundCharge e n) (backgroundCharge e n) = mutualEnergy (ewaldLong α) (backgroundCharge e n) (backgroundCharge e n) + mutualEnergy (ewaldShort α) (backgroundCharge e n) (backgroundCharge e n)
  --> split : ∀ (r : Point d), chargePotential coulombKernel (backgroundCharge e n) r = chargePotential (ewaldLong α) (backgroundCharge e n) r + chargePotential (ewaldShort α) (backgroundCharge e n) r
  set ν := backgroundCharge e n
  --> ⊢ farRepulsion a B site μ / 2 - ∑ i, ∫ (y : Point d), chargePotential coulombKernel ν ((sitePos a) (site i) + y) ∂μ + mutualEnergy coulombKernel ν ν / 2 ≤ …
  set I := (cellVolume e)⁻¹ * ∫ r : Point d, ewaldShort α r
  have hI : 0 ≤ I := mul_nonneg (by positivity) (integral_nonneg (coulombBand_nonneg _))
  -- At short range, the other sites repel like the cavity plus an infinite background.
  have far := farRepulsion_le (a := a) fills.injective hα.1.le ((integrable_const _).fun_add int)
    (hW.mono fun p hp S hS => cavity S hS _ hp)
  --> far : farRepulsion a B site μ ≤ mutualEnergy (ewaldLong α) (copies (⇑(sitePos a) ∘ site) μ) (copies (⇑(sitePos a) ∘ site) μ) + ↑L * ∫ (p : Point d × Point d), (∫ (r : Point d), ewaldShort α r) / cellVolume a + δ + Φ (p.1 - p.2) ∂μ.prod μ
  rw [integral_add (integrable_const _) int, integral_const, ← univ_prod_univ,
    measureReal_prod_prod, h.charge, smul_eq_mul, mul_assoc, mul_add (filling a e),
    show filling a e * ((∫ r : Point d, ewaldShort α r) / cellVolume a) =
      I by simp only [filling, I, field]]
    at far
  --> far : farRepulsion a B site μ ≤ … + ↑L * (filling a e * (I + filling a e * δ) + ∫ (a : Point d × Point d), Φ (a.1 - a.2) ∂μ.prod μ)
  have hφ := (bddCont_ewaldLong hα.1.le).chargePotential (μ := ν)
  --> hφ : BddCont (chargePotential (ewaldLong α) ν)
  have all : BddCont (chargePotential coulombKernel ν) :=
    (hasBoundedDensity_uniformCharge ..).bddCont_chargePotential hd.1
  have each {φ} (hφ : BddCont φ) (i) :=
    hφ.integrable (P := μ) (measurable_const_add (sitePos a (site i)))
  -- That background cancels against the attraction and the background's own energy.
  --> each : ∀ {φ : Point d → ℝ}, BddCont φ → ∀ (i : Fin L), Integrable (fun ω => φ ((sitePos a) (site i) + ω)) μ
  have pull := integral_mono_ae (integrable_const (n ^ d * (I - δ) / filling a e))
    (integrable_finsetSum .univ fun i _ => each (all.sub hφ) i)
    (hU.mono fun y hy => by simpa only [split, add_sub_cancel_left] using attraction fills y hy)
  --> pull : ∫ (x : Point d), ↑n ^ d * (I - δ) / filling a e ∂μ ≤ ∫ (x : Point d), ∑ i, (chargePotential coulombKernel ν ((sitePos a) (site i) + x) - chargePotential (ewaldLong α) ν ((sitePos a) (site i) + x)) ∂μ
  rw [integral_const, h.charge, smul_eq_mul, mul_div_cancel₀ _ hq.ne',
    integral_finsetSum _ fun i _ => each (all.sub hφ) i] at pull
  --> pull : ↑n ^ d * (I - δ) ≤ ∑ i, ∫ (a_1 : Point d), chargePotential coulombKernel ν ((sitePos a) (site i) + a_1) - chargePotential (ewaldLong α) ν ((sitePos a) (site i) + a_1) ∂μ
  simp only [integral_sub (each all _) (each hφ _), Finset.sum_sub_distrib] at pull
  --> pull : ↑n ^ d * (I - δ) ≤ ∑ x, ∫ (a_1 : Point d), chargePotential coulombKernel ν ((sitePos a) (site x) + a_1) ∂μ - ∑ x, ∫ (a_1 : Point d), chargePotential (ewaldLong α) ν ((sitePos a) (site x) + a_1) ∂μ
  have cross : mutualEnergy (ewaldLong α) (copies (sitePos a ∘ site) μ) ν =
      ∑ i, ∫ y, chargePotential (ewaldLong α) ν (sitePos a (site i) + y) ∂μ :=
    integral_copies hφ _
  linear_combination (far + long + selfSplit + (abs_le.1 self).2) / 2 + pull + cross +
    (I + filling a e * δ) / 2 * fills.charge_le + (n : ℝ) ^ d * (small.le + weak / 2)

end Jellium.Crystal

end Crystal.MeanField

section Crystal.Charges

/-! # A crystal of random charges

Each site has a random charge between zero and one, at a random displacement. Distant sites are
independent, so they interact like their mean charge distributions, and only the nearby pairs need
to be treated in detail. -/

open MeasureTheory ProbabilityTheory Set Filter Function
open scoped Finset

namespace Jellium.Crystal

variable {d L : ℕ} {Ω E : Type*} [MeasurableSpace Ω] [MeasurableSpace E] {P : Measure Ω}
  {a e : Fin d → Point d} {B : Finset (Site d)} {site : Fin L → Site d} {U ε : ℝ}

/-- The mean distribution of a random charge `κ` at the random position `Y`. -/
noncomputable def meanCharge (P : Measure Ω) (κ : Ω → ℝ) (Y : Ω → E) : Measure E :=
  (P.withDensity fun ω => .ofReal (κ ω)).map Y

section MeanCharge

variable {κ : Ω → ℝ} {Y : Ω → E} (hκ : Measurable κ) (pos : ∀ ω, 0 ≤ κ ω) (hY : Measurable Y)

include hκ hY in
theorem ae_meanCharge {p : E → Prop} (hp : MeasurableSet {y | p y}) (h : ∀ ω, κ ω ≠ 0 → p (Y ω)) :
    ∀ᵐ y ∂meanCharge P κ Y, p y :=
  (ae_map_iff hY.aemeasurable hp).2 <| (ae_withDensity_iff hκ.ennreal_ofReal).2 <|
    .of_forall fun ω ne => h ω fun zero => ne (by simp [zero])

include hκ pos hY

theorem integral_meanCharge {f : E → ℝ} (hf : Measurable f) :
    ∫ y, f y ∂meanCharge P κ Y = ∫ ω, κ ω * f (Y ω) ∂P := by
  rw [meanCharge, integral_map hY.aemeasurable hf.aestronglyMeasurable,
    integral_withDensity_eq_integral_toReal_smul hκ.ennreal_ofReal (by simp)]
  --> ⊢ ∫ (x : Ω), (ENNReal.ofReal (κ x)).toReal • f (Y x) ∂P = ∫ (ω : Ω), κ ω * f (Y ω) ∂P
  simp [pos]

theorem integral_prod_meanCharge [SFinite P] {f : E × E → ℝ} (hf : Measurable f) :
    ∫ p, f p ∂(meanCharge P κ Y).prod (meanCharge P κ Y) =
      ∫ p, κ p.1 * κ p.2 * f (Y p.1, Y p.2) ∂P.prod P := by
  rw [meanCharge, Measure.map_prod_map _ _ hY hY, prod_withDensity (by fun_prop) (by fun_prop)]
  --> ⊢ ∫ (p : E × E), f p ∂Measure.map (Prod.map Y Y) ((P.prod P).withDensity fun z => ENNReal.ofReal (κ z.1) * ENNReal.ofReal (κ z.2)) = …
  simp only [← ENNReal.ofReal_mul (pos _)]
  --> ⊢ ∫ (p : E × E), f p ∂Measure.map (Prod.map Y Y) ((P.prod P).withDensity fun z => ENNReal.ofReal (κ z.1 * κ z.2)) = …
  exact integral_meanCharge (by fun_prop) (fun _ => mul_nonneg (pos _) (pos _)) (by fun_prop) hf

end MeanCharge

/-- A distribution with the right charge gets the right dipole moment by a translation. -/
theorem exists_neutralises {μ : Measure (Point d)} [IsFiniteMeasure μ] (hU : ∀ᵐ y ∂μ, ‖y‖ ≤ U)
    (charge : μ.real univ = filling a e) (ne : filling a e ≠ 0) :
    ∃ s, Neutralises a e (μ.map (· + s)) := by
  let s := (filling a e)⁻¹ • (∫ y, y ∂cellCharge a e - ∫ y, y ∂μ)
  have emb := measurableEmbedding_addRight s
  --> emb : MeasurableEmbedding fun x => x + s
  refine ⟨s, ⟨_, emb.ae_map_iff.2 (hU.mono fun _ h => norm_add_le_of_le h le_rfl)⟩,
    by simpa [Measure.real, emb.map_apply], ?_⟩
  --> ⊢ ∫ (y : Point d), y ∂Measure.map (fun x => x + s) μ = ∫ (y : Point d), y ∂cellCharge a e
  rw [emb.integral_map, integral_add (.of_bound (by fun_prop) U hU) (integrable_const s)]
  --> ⊢ ∫ (a : Point d), a ∂μ + ∫ (a : Point d), s ∂μ = ∫ (y : Point d), y ∂cellCharge a e
  simp [charge, s, ne]

theorem sum_near_le (inj : Injective site) {f : Site d → ℝ} (pos : ∀ R, 0 ≤ f R) (i : Site d)
    (s : Finset (Fin L)) : ∑ j ∈ s with i - site j ∈ B, f (i - site j) ≤ ∑ R ∈ B, f R := by
  rw [← Finset.sum_image (g := (i - site ·)) (sub_right_injective.comp inj).injOn]
  --> ⊢ ∑ x ∈ Finset.image (fun x => i - site x) ({j ∈ s | i - site j ∈ B}), f x ≤ ∑ R ∈ B, f R
  exact Finset.sum_le_sum_of_subset_of_nonneg (by simp [Finset.image_subset_iff]) fun _ _ _ => pos _

/-- The charges `κ` and displacements `u` have a translation-invariant law, in which sites are
independent unless their difference is in `B`. There is no charge beyond the displacement `U`. -/
structure IsChargeField (P : Measure Ω) (κ : Ω → Site d → ℝ) (u : Ω → Site d → Point d)
    (B : Finset (Site d)) (U : ℝ) : Prop where
  measurable_charge : Measurable κ
  measurable : Measurable u
  unit (ω : Ω) (i : Site d) : κ ω i ∈ Icc 0 1
  bounded (ω : Ω) (i : Site d) : κ ω i ≠ 0 → ‖u ω i‖ ≤ U
  stationary (j : Site d) :
    IdentDistrib (fun ω i => (κ ω (j + i), u ω (j + i))) (fun ω i => (κ ω i, u ω i)) P P
  indep {i j : Site d} : i - j ∉ B → IndepFun (fun ω => (κ ω i, u ω i)) (fun ω => (κ ω j, u ω j)) P
  density : Pairwise fun i j => HasBoundedDensity P fun ω => u ω i - u ω j

/-- The potential energy per site, if `Φ` is the potential of everything beyond the sites in `B`. -/
noncomputable def siteEnergy (a : Fin d → Point d) (P : Measure Ω) (κ : Ω → Site d → ℝ)
    (u : Ω → Site d → Point d) (B : Finset (Site d)) (Φ : Point d → ℝ) : ℝ :=
  (∑ i ∈ B, ∫ ω, κ ω i * κ ω 0 * coulombKernel (sitePos a i + (u ω i - u ω 0)) ∂P +
    ∫ p, κ p.1 0 * κ p.2 0 * Φ (u p.1 0 - u p.2 0) ∂P.prod P) / 2

namespace IsChargeField

variable {κ : Ω → Site d → ℝ} {u : Ω → Site d → Point d} (h : IsChargeField P κ u B U)
include h

theorem identDistrib (i : Site d) :
    IdentDistrib (fun ω => (κ ω i, u ω i)) (fun ω => (κ ω 0, u ω 0)) P P := by
  simpa [comp_def] using (h.stationary i).comp (measurable_pi_apply 0)

theorem integrable_mul {f : Ω → ℝ} (hf : Integrable f P) (i : Site d) :
    Integrable (fun ω => κ ω i * f ω) P :=
  hf.bdd_mul h.measurable_charge.eval.aestronglyMeasurable <|
    .of_forall fun ω => (Real.norm_of_nonneg (h.unit ω i).1).trans_le (h.unit ω i).2

variable [IsProbabilityMeasure P]

theorem memLp (i : Site d) (p : ENNReal) : MemLp (κ · i) p P :=
  memLp_of_bounded (.of_forall (h.unit · i)) h.measurable_charge.eval.aestronglyMeasurable p

/-- Two distant sites are like two independent copies of the origin. -/
theorem identDistrib_far {i j : Site d} (far : i - j ∉ B) :
    IdentDistrib (fun ω => ((κ ω i, u ω i), κ ω j, u ω j))
      (fun p => ((κ p.1 0, u p.1 0), κ p.2 0, u p.2 0)) P (P.prod P) := by
  have := h.measurable
  --> this : Measurable u
  have := h.measurable_charge
  --> this : Measurable κ
  refine ⟨by fun_prop, by fun_prop, ?_⟩
  --> ⊢ Measure.map … P = Measure.map … (P.prod P)
  rw [(indepFun_iff_map_prod_eq_prod_map_map (by fun_prop) (by fun_prop)).1 (h.indep far),
    (h.identDistrib i).map_eq, (h.identDistrib j).map_eq]
  --> ⊢ (Measure.map (fun ω => (κ ω 0, u ω 0)) P).prod (Measure.map (fun ω => (κ ω 0, u ω 0)) P) = …
  exact Measure.map_prod_map _ _ (by fun_prop) (by fun_prop)

/-- The variance of the number of kept particles grows only like that number. -/
theorem integral_imbalance_le (inj : Injective site) :
    ∫ ω, imbalance (L * ∫ ω, κ ω 0 ∂P) (κ ω ∘ site) ∂P ≤ L * #B := by
  have cov (i j) : cov[(κ · i), (κ · j); P] ≤ if i - j ∈ B then 1 else 0 := by
    split_ifs with near
    --> near : i - j ∈ B  ⊢ cov[fun x => κ x i, fun x => κ x j; P] ≤ 1
    · have pos (i) : 0 ≤ ∫ ω, κ ω i ∂P := integral_nonneg fun ω => (h.unit ω i).1
      grw [covariance_eq_sub (h.memLp i 2) (h.memLp j 2),
        sub_le_self _ (mul_nonneg (pos i) (pos j))]
      --> ⊢ ∫ (x : Ω), ((fun x => κ x i) * fun x => κ x j) x ∂P ≤ 1
      simpa using integral_mono (h.integrable_mul ((h.memLp j 1).integrable le_rfl) i)
        (integrable_const 1) fun ω => (unitInterval.mul_mem (h.unit ω i) (h.unit ω j)).2
    --> near : i - j ∉ B  ⊢ cov[fun x => κ x i, fun x => κ x j; P] ≤ 0
    · exact (((h.indep near).comp measurable_fst measurable_fst).covariance_eq_zero (h.memLp i 2)
        (h.memLp j 2)).le
  have sum := memLp_finsetSum .univ fun j _ => h.memLp (site j) 2
  --> sum : MemLp (fun a => ∑ i, κ a (site i)) 2 P
  have same (i) : ∫ ω, κ ω i ∂P = ∫ ω, κ ω 0 ∂P :=
    ((h.identDistrib i).comp measurable_fst).integral_eq
  calc _ = Var[fun ω => ∑ j, κ ω (site j); P] := by
        rw [variance_eq_integral sum.aemeasurable,
          integral_finsetSum _ fun j _ => (h.memLp (site j) 1).integrable le_rfl]
        --> ⊢ … = ∫ (ω : Ω), (∑ i, κ ω (site i) - ∑ i, ∫ (a : Ω), κ a (site i) ∂P) ^ 2 ∂P
        simp [same (site _), imbalance]
    _ ≤ _ := by
        grw [variance_fun_sum' fun j _ => h.memLp (site j) 2, cov, ← nsmul_eq_mul, ← Fin.sum_const]
        --> ⊢ (∑ i, ∑ j, if site i - site j ∈ B then 1 else 0) ≤ ∑ _i, ↑(#B)
        exact Finset.sum_le_sum fun i _ => by
          --> i : Fin L;  x✝ : i ∈ Finset.univ  ⊢ (∑ j, if site i - site j ∈ B then 1 else 0) ≤ ↑(#B)
          simpa using sum_near_le (B := B) inj (fun _ => zero_le_one) (site i) _

theorem integrable_pair (hd : 2 ≤ d) (r : Point d) (i j : Site d) :
    Integrable (fun ω => κ ω i * κ ω j * coulombKernel (r + (u ω i - u ω j))) P := by
  simp only [mul_assoc, add_comm r]
  --> ⊢ Integrable (fun ω => κ ω i * (κ ω j * coulombKernel (u ω i - u ω j + r))) P
  refine h.integrable_mul (h.integrable_mul ?_ j) i
  --> ⊢ Integrable (fun ω => coulombKernel (u ω i - u ω j + r)) P
  rcases eq_or_ne i j with rfl | ne
  --> ⊢ Integrable (fun ω => coulombKernel (u ω i - u ω i + r)) P
  exacts [by simp, (h.density ne).integrable hd r]

/-- Distant sites interact like their mean charges. -/
theorem integral_far {i j : Site d} (far : i - j ∉ B) (R s : Point d) :
    letI μ := meanCharge P (κ · 0) (u · 0 + s)
    ∫ ω, κ ω i * κ ω j * coulombKernel (R + (u ω i - u ω j)) ∂P =
      ∫ p, coulombKernel (R + (p.1 - p.2)) ∂μ.prod μ := by
  rw [integral_prod_meanCharge h.measurable_charge.eval (fun ω => (h.unit ω 0).1)
    (h.measurable.eval.add_const s) (by fun_prop)]
  --> ⊢ … = ∫ (p : Ω × Ω), κ p.1 0 * κ p.2 0 * coulombKernel (R + ((u p.1 0 + s, u p.2 0 + s).1 - (u p.1 0 + s, u p.2 0 + s).2)) ∂P.prod P
  simpa using ((h.identDistrib_far far).comp
    (u := fun z => z.1.1 * z.2.1 * coulombKernel (R + (z.1.2 - z.2.2))) (by fun_prop)).integral_eq

/-- The mean energy is that of the nearby pairs, plus that of a smeared crystal. -/
theorem integral_weightedEnergy_le (hd : 2 ≤ d) (inj : Injective site) {ν : Measure (Point d)}
    (hν : BddCont (chargePotential coulombKernel ν)) (s : Point d) :
    letI μ := meanCharge P (κ · 0) (u · 0 + s)
    ∫ ω, weightedEnergy ν (κ ω ∘ site) (fun i => sitePos a (site i) + (u ω (site i) + s)) ∂P ≤
      (L * ∑ i ∈ B, ∫ ω, κ ω i * κ ω 0 * coulombKernel (sitePos a i + (u ω i - u ω 0)) ∂P +
        farRepulsion a B site μ) / 2 -
      ∑ i, ∫ y, chargePotential coulombKernel ν (sitePos a (site i) + y) ∂μ +
      mutualEnergy coulombKernel ν ν / 2 := by
  have := h.measurable
  --> this : Measurable u
  have := h.measurable_charge
  --> this : Measurable κ
  have := hν.continuous
  --> this : Continuous (chargePotential coulombKernel ν)
  have pos (ω i) := (h.unit ω i).1
  --> pos : ∀ (ω : Ω) (i : Site d), 0 ≤ κ ω i
  have pair (i j) := h.integrable_pair hd (sitePos a (site i - site j)) (site i) (site j)
  --> pair : ∀ (i j : Fin L), Integrable (fun ω => κ ω (site i) * κ ω (site j) * coulombKernel ((sitePos a) (site i - site j) + (u ω (site i) - u ω (site j)))) P
  have row (i) := integrable_finsetSum .univ fun j _ => pair i j
  --> row : ∀ (i : Fin L), Integrable (fun a_1 => ∑ i_1, κ a_1 (site i) * κ a_1 (site i_1) * coulombKernel ((sitePos a) (site i - site i_1) + (u a_1 (site i) - u a_1 (site i_1)))) P
  have single (i) := h.integrable_mul
    (hν.integrable (X := fun ω => sitePos a (site i) + (u ω (site i) + s)) (by fun_prop)) (site i)
  --> single : ∀ (i : Fin L), Integrable (fun ω => κ ω (site i) * chargePotential coulombKernel ν ((sitePos a) (site i) + (u ω (site i) + s))) P
  have h₁ := (integrable_finsetSum .univ fun i _ => row i).div_const 2
  --> h₁ : Integrable (fun x => (∑ i, ∑ i_1, κ x (site i) * κ x (site i_1) * coulombKernel ((sitePos a) (site i - site i_1) + (u x (site i) - u x (site i_1)))) / 2) P
  have h₂ := integrable_finsetSum .univ fun i _ => single i
  --> h₂ : Integrable (fun a_1 => ∑ i, κ a_1 (site i) * chargePotential coulombKernel ν ((sitePos a) (site i) + (u a_1 (site i) + s))) P
  simp only [weightedEnergy, comp_apply, add_sub_add_comm, sub_self, add_zero, ← map_sub]
  --> ⊢ ∫ (ω : Ω), (∑ x, ∑ x_1, κ ω (site x) * κ ω (site x_1) * coulombKernel ((sitePos a) (site x - site x_1) + (u ω (site x) - u ω (site x_1)))) / 2 - ∑ x, κ ω (site x) * chargePotential coulombKernel ν ((sitePos a) (site x) + (u ω (site x) + s)) + mutualEnergy coulombKernel ν ν / 2 ∂P ≤ …
  rw [integral_add (h₁.sub' h₂) (integrable_const _), integral_sub h₁ h₂, integral_const,
    probReal_univ, one_smul, integral_div, integral_finsetSum _ fun i _ => row i,
    integral_finsetSum _ fun i _ => single i, ← nsmul_eq_mul, ← Fin.sum_const, farRepulsion,
    ← Finset.sum_add_distrib]
  gcongr (∑ i, ?_) / 2 - ∑ i, ?_ + _ with i _ i
  -- The repulsion: move each near pair to the origin, and use independence for the far ones.
  --> i : Fin L;  a✝ : i ∈ Finset.univ
  --> ⊢ ∫ (a_1 : Ω), ∑ i_1, κ a_1 (site i) * κ a_1 (site i_1) * coulombKernel ((sitePos a) (site i - site i_1) + (u a_1 (site i) - u a_1 (site i_1))) ∂P ≤ … + ∑ j with site i - site j ∉ B, ∫ (p : Point d × Point d), coulombKernel ((sitePos a) (site i - site j) + (p.1 - p.2)) ∂….prod (meanCharge P (fun x => κ x 0) fun x => u x 0 + s)
  · rw [integral_finsetSum _ fun j _ => pair i j,
      ← Finset.sum_filter_add_sum_filter_not .univ (site i - site · ∈ B)]
    --> ⊢ ∑ x with site i - site x ∈ B, ∫ (a_1 : Ω), κ a_1 (site i) * κ a_1 (site x) * coulombKernel ((sitePos a) (site i - site x) + (u a_1 (site i) - u a_1 (site x))) ∂P + ∑ x with site i - site x ∉ B, ∫ (a_1 : Ω), κ a_1 (site i) * κ a_1 (site x) * coulombKernel ((sitePos a) (site i - site x) + (u a_1 (site i) - u a_1 (site x))) ∂P ≤ …
    refine add_le_add (le_trans (Finset.sum_le_sum fun j _ => ?_) (sum_near_le inj (fun _ =>
      integral_nonneg fun _ => mul_nonneg (mul_nonneg (pos ..) (pos ..)) (coulombKernel_nonneg _))
      (site i) .univ))
      (Finset.sum_le_sum fun j hj => ?_)
    --> j : Fin L;  x✝ : j ∈ {x | site i - site x ∈ B}
    --> ⊢ ∫ (a_1 : Ω), κ a_1 (site i) * κ a_1 (site j) * coulombKernel ((sitePos a) (site i - site j) + (u a_1 (site i) - u a_1 (site j))) ∂P ≤ ∫ (x : Ω), κ x (site i - site j) * κ x 0 * coulombKernel ((sitePos a) (site i - site j) + (u x (site i - site j) - u x 0)) ∂P
    · obtain ⟨R, hR⟩ : ∃ R, site i = site j + R := ⟨_, (add_sub_cancel ..).symm⟩
      simpa [hR] using ((h.stationary (site j)).comp
        (u := fun z => (z R).1 * (z 0).1 * coulombKernel (sitePos a R + ((z R).2 - (z 0).2)))
        (by fun_prop)).integral_eq.le
    --> j : Fin L;  hj : j ∈ {x | site i - site x ∉ B}
    --> ⊢ ∫ (a_1 : Ω), κ a_1 (site i) * κ a_1 (site j) * coulombKernel ((sitePos a) (site i - site j) + (u a_1 (site i) - u a_1 (site j))) ∂P ≤ …
    · exact (h.integral_far (Finset.mem_filter.1 hj).2 _ s).le
  -- The attraction involves only one site.
  --> i : Fin L;  a✝ : i ∈ Finset.univ
  --> ⊢ (∫ (y : Point d), … ∂…) ≤ ∫ (a_1 : Ω), κ a_1 (site i) * chargePotential coulombKernel ν ((sitePos a) (site i) + (u a_1 (site i) + s)) ∂P
  · rw [integral_meanCharge (by fun_prop) (pos · 0) (by fun_prop) (by fun_prop)]
    --> ⊢ ∫ (ω : Ω), κ ω 0 * chargePotential coulombKernel ν ((sitePos a) (site i) + (u ω 0 + s)) ∂P ≤ …
    exact ((h.identDistrib (site i)).comp
      (u := fun z => z.1 * chargePotential coulombKernel ν (sitePos a (site i) + (z.2 + s)))
      (by fun_prop)).integral_eq.ge

/-- **The thermodynamic limit** of the mean potential energy, for a suitably centred crystal. -/
theorem exists_eventually_weightedEnergy_le (hd : d ∈ Icc 2 4) (ha : 0 < cellVolume a)
    (he : 0 < cellVolume e) (neutral : ∫ ω, κ ω 0 ∂P = filling a e) {Φ : Point d → ℝ}
    (hΦ : IsCavityBound a B (2 * U) Φ) (cont : Continuous Φ) (c : ℝ) (hε : 0 < ε) :
    ∃ s, ∀ᶠ n : ℕ in atTop, ∀ {L} {site : Fin L → Site d}, Fills a e c n site →
      ∫ ω, weightedEnergy (backgroundCharge e n) (κ ω ∘ site)
        (fun i => sitePos a (site i) + (u ω (site i) + s)) ∂P ≤
          L * siteEnergy a P κ u B Φ + ε * n ^ d := by
  have hu : Measurable (u · 0) := h.measurable.eval
  have hκ : Measurable (κ · 0) := h.measurable_charge.eval
  have pos (ω) := (h.unit ω 0).1
  --> pos : ∀ (ω : Ω), 0 ≤ κ ω 0
  have bounded (ω) := h.bounded ω 0
  --> bounded : ∀ (ω : Ω), κ ω 0 ≠ 0 → ‖u ω 0‖ ≤ U
  have := isFiniteMeasure_withDensity_ofReal ((h.memLp 0 1).integrable le_rfl).2
  --> this : IsFiniteMeasure (P.withDensity fun x => ENNReal.ofReal (κ x 0))
  have finite (Y : Ω → Point d) : IsFiniteMeasure (meanCharge P (κ · 0) Y) :=
    Measure.isFiniteMeasure_map ..
  -- Shift the crystal until its mean charge has the same dipole moment as a cell of the background.
  obtain ⟨s, hs⟩ := exists_neutralises (a := a) (e := e)
    (ae_meanCharge (P := P) hκ hu (measurableSet_le measurable_norm measurable_const) bounded)
    (by simpa [neutral] using integral_meanCharge (P := P) hκ pos hu measurable_one)
      (div_pos ha he).ne'
  --> s : Point d
  --> hs : Neutralises a e (Measure.map (fun x => x + s) (meanCharge P (fun x => κ x 0) fun x => u x 0))
  rw [meanCharge, Measure.map_map (by fun_prop) hu, ← meanCharge, comp_def] at hs
  --> hs : Neutralises a e (meanCharge P (fun ω => κ ω 0) fun x => u x 0 + s)
  set μ := meanCharge P (κ · 0) (u · 0 + s)
  have near : ∀ᵐ y ∂μ, ‖y - s‖ ≤ U :=
    ae_meanCharge hκ (by fun_prop) (measurableSet_le (by fun_prop) measurable_const) (by simpa)
  have close : ∀ᵐ p ∂μ.prod μ, ‖p.1 - p.2‖ ≤ 2 * U := by
    filter_upwards [Measure.quasiMeasurePreserving_fst.ae near,
      Measure.quasiMeasurePreserving_snd.ae near] with p h₁ h₂
    --> p : Point d × Point d;  h₁ : ‖p.1 - s‖ ≤ U;  h₂ : ‖p.2 - s‖ ≤ U
    simpa [two_mul] using norm_sub_le_of_le h₁ h₂
  obtain ⟨C, hC⟩ := (isCompact_closedBall 0 (2 * U)).exists_bound_of_continuousOn cont.continuousOn
  --> C : ℝ;  hC : ∀ x ∈ Metric.closedBall 0 (2 * U), ‖Φ x‖ ≤ C
  refine ⟨s, (hs.eventually_meanField_le hd ha he hΦ close
    (.of_bound (by fun_prop) C (close.mono fun p hp => hC _ (by simpa))) c hε).mono
    fun n far L site fills => ?_⟩
  --> n : ℕ
  --> far : ∀ {L : ℕ} {site : Fin L → Site d}, Fills a e c n site → farRepulsion a B site μ / 2 - ∑ i, ∫ (y : Point d), chargePotential coulombKernel (backgroundCharge e n) ((sitePos a) (site i) + y) ∂μ + mutualEnergy coulombKernel (backgroundCharge e n) (backgroundCharge e n) / 2 ≤ (↑L * ∫ (p : Point d × Point d), Φ (p.1 - p.2) ∂μ.prod μ) / 2 + ε * ↑n ^ d
  --> L : ℕ;  site : Fin L → Site d;  fills : Fills a e c n site
  rw [integral_prod_meanCharge hκ pos (by fun_prop) (by fun_prop)] at far
  --> far : ∀ {L : ℕ} {site : Fin L → Site d}, Fills a e c n site → … ≤ (↑L * ∫ (p : Ω × Ω), κ p.1 0 * κ p.2 0 * Φ ((u p.1 0 + s, u p.2 0 + s).1 - (u p.1 0 + s, u p.2 0 + s).2) ∂P.prod P) / 2 + ε * ↑n ^ d
  simp only [add_sub_add_right_eq_sub] at far
  --> far : ∀ {L : ℕ} {site : Fin L → Site d}, Fills a e c n site → … ≤ (↑L * ∫ (p : Ω × Ω), κ p.1 0 * κ p.2 0 * Φ (u p.1 0 - u p.2 0) ∂P.prod P) / 2 + ε * ↑n ^ d
  unfold siteEnergy
  --> ⊢ … ≤ ↑L * ((∑ i ∈ B, ∫ (ω : Ω), κ ω i * κ ω 0 * coulombKernel ((sitePos a) i + (u ω i - u ω 0)) ∂P + ∫ (p : Ω × Ω), κ p.1 0 * κ p.2 0 * Φ (u p.1 0 - u p.2 0) ∂P.prod P) / 2) + ε * ↑n ^ d
  linarith [far fills, h.integral_weightedEnergy_le (a := a) (ν := backgroundCharge e n) hd.1
    fills.injective ((hasBoundedDensity_uniformCharge ..).bddCont_chargePotential hd.1) s]

end IsChargeField

end Jellium.Crystal

end Crystal.Charges

section Crystal.State

/-! # Trial states of an infinite crystal

A trial state is a random field of displacements of labelled particles from their lattice sites. Its
law is invariant under the lattice's translations, and distant regions are independent. Any local
function of independent, identically distributed noise has these two properties. -/

open MeasureTheory ProbabilityTheory Set Function
open scoped Pointwise

namespace Jellium.Crystal

variable {d : ℕ} {Ω : Type*} [MeasurableSpace Ω] {P : Measure Ω} {u : Ω → Site d → Point d}
  {D : Set (Site d)} {T : ℝ}

/-- The law of `u` is translation invariant, and two sets of sites are independent if no difference
between them lies in `D`. -/
structure IsLocalField (P : Measure Ω) (u : Ω → Site d → Point d) (D : Set (Site d)) : Prop where
  measurable : Measurable u
  stationary (j : Site d) : IdentDistrib (fun ω i => u ω (j + i)) u P P
  indep {K : ℕ} (s t : Fin K → Site d) : (∀ k l, s k - t l ∉ D) → IndepFun (u · ∘ s) (u · ∘ t) P

/-- A local field of displacements with a kinetic energy of at most `T` per site. -/
structure IsCrystalState (P : Measure Ω) (u : Ω → Site d → Point d) (D : Set (Site d)) (T : ℝ) :
    Prop extends IsLocalField P u D where
  density : Pairwise fun i j => HasBoundedDensity P fun ω => u ω i - u ω j
  kinetic {M : ℕ} (s : Fin M → Site d) : Injective s → KineticLe P (u · ∘ s) (M * T)

theorem IsCrystalState.kinetic_nonneg (h : IsCrystalState P u D T) : 0 ≤ T := by
  simpa [laplace, gradSq] using
    h.kinetic ![0] (injective_of_subsingleton _) (fun _ => 0) ⟨contDiff_const, .zero⟩

/-! ## Local functions of noise -/

variable {ι E X Y : Type*} [MeasurableSpace E] [MeasurableSpace X] [MeasurableSpace Y]
  (γ : Measure E) [IsProbabilityMeasure γ]

/-- Functions of disjoint sets of independent variables are independent. -/
theorem indepFun_of_dependsOn {f : (ι → E) → X} {g : (ι → E) → Y} {S S' : Finset ι}
    (hf : Measurable f) (hg : Measurable g) (hS : DependsOn f S) (hS' : DependsOn g S')
    (disjoint : Disjoint S S') : IndepFun f g (.infinitePi fun _ => γ) := by
  classical
  obtain ⟨z⟩ := nonempty_of_isProbabilityMeasure (.infinitePi fun _ : ι => γ)
  --> z : ι → E
  have indep := (iIndepFun_infinitePi (P := fun _ : ι => γ) fun _ => measurable_id).indepFun_finset
    S S' disjoint measurable_pi_apply
  --> indep : (fun a i => id (a ↑i)) ⟂ᵢ[Measure.infinitePi fun x => γ] fun a i => id (a ↑i)
  exact (indep.comp (hf.comp (measurable_updateFinset (x := z)))
    (hg.comp (measurable_updateFinset (x := z)))).congr
    (.of_forall fun _ => hS fun _ h => dite_eq_left h)
    (.of_forall fun _ => hS' fun _ h => dite_eq_left h)

/-- A function of the noise at the nearby sites `F` gives a local field. -/
theorem isLocalField_of_dependsOn {m : (Site d → E) → Point d} {F : Finset (Site d)}
    (hm : Measurable m) (hF : DependsOn m F) (hD : ∀ r ∈ F, ∀ r' ∈ F, r - r' ∈ D) :
    IsLocalField (.infinitePi fun _ : Site d => γ) (fun ζ i => m fun r => ζ (i + r)) D where
  measurable := by fun_prop
  stationary j := by
    --> ⊢ IdentDistrib (fun ω i => m fun r => ω (j + i + r)) (fun ζ i => m fun r => ζ (i + r)) (Measure.infinitePi fun x => γ) (Measure.infinitePi fun x => γ)
    have shift : IdentDistrib (fun (ζ : Site d → E) i => ζ (j + i)) id (.infinitePi fun _ => γ)
        (.infinitePi fun _ => γ) :=
      ⟨Measurable.aemeasurable (by fun_prop), aemeasurable_id, by
      --> ⊢ Measure.map (fun ζ i => ζ (j + i)) (Measure.infinitePi fun x => γ) = Measure.map id (Measure.infinitePi fun x => γ)
      rw [Measure.map_id]
      --> ⊢ Measure.map (fun ζ i => ζ (j + i)) (Measure.infinitePi fun x => γ) = Measure.infinitePi fun x => γ
      exact (MeasurePreserving.symm _ ⟨by fun_prop,
        Measure.infinitePi_map_piCongrLeft (fun _ => γ) (.addLeft j)⟩).map_eq⟩
    --> shift : IdentDistrib (fun ζ i => ζ (j + i)) id (Measure.infinitePi fun x => γ) (Measure.infinitePi fun x => γ)
    simpa [comp_def, add_assoc] using shift.comp (u := fun ζ i => m fun r => ζ (i + r))
      (by fun_prop)
  indep {K} s t far := by
    --> ⊢ (fun x => (fun i => m fun r => x (i + r)) ∘ s) ⟂ᵢ[Measure.infinitePi fun x => γ] fun x => (fun i => m fun r => x (i + r)) ∘ t
    have depends (s : Fin K → Site d) :
        DependsOn (fun (ζ : Site d → E) k => m fun r => ζ (s k + r)) ↑(Finset.univ.image s + F) :=
      fun _ _ h => funext fun k => hF fun r hr => h _ (Finset.add_mem_add (by simp) hr)
    refine indepFun_of_dependsOn γ (by fun_prop) (by fun_prop) (depends s) (depends t) ?_
    --> ⊢ Disjoint (Finset.image s Finset.univ + F) (Finset.image t Finset.univ + F)
    simp only [Finset.disjoint_left, Finset.mem_add, Finset.mem_image]
    --> ⊢ ∀ ⦃a : Site d⦄, (∃ y, (∃ a ∈ Finset.univ, s a = y) ∧ ∃ z ∈ F, y + z = a) → ¬∃ y, (∃ a ∈ Finset.univ, t a = y) ∧ ∃ z ∈ F, y + z = a
    rintro _ ⟨_, ⟨k, -, rfl⟩, r, hr, rfl⟩ ⟨_, ⟨l, -, rfl⟩, r', hr', eq⟩
    --> k : Fin K;  r : Site d;  hr : r ∈ F;  l : Fin K;  r' : Site d;  hr' : r' ∈ F;  eq : t l + r' = s k + r
    --> ⊢ False
    exact far k l ((by grind : r' - r = s k - t l) ▸ hD r' hr' r hr)

end Jellium.Crystal

end Crystal.State

section Crystal.Limit

/-! # The upper bound from a crystal of labelled particles

Make the same local measurement at every site of a trial state. According to the outcome, the site's
particle is accepted, kept as a loose particle at some price, or discarded. If the outcomes rule out
every exchange among the accepted particles, and the kept ones have the density of the background,
then their energy, with the recoil and the prices, is an upper bound for the electron gas. -/

open MeasureTheory ProbabilityTheory Set Filter Function
open scoped Finset Pointwise

namespace Jellium.Crystal

variable {d K L N : ℕ} {Ω O : Type*} [MeasurableSpace Ω] [Fintype O] {P : Measure Ω}
  {u : Ω → Site d → Point d} {a e : Fin d → Point d} {D : Set (Site d)} {B : Finset (Site d)}
  {spin : Site d → ZMod 2} {window : Fin K → Site d} {χ : O → Config d K → ℝ} {A Λ : Set O}
  {T U b ε price : ℝ}

/-- At every large enough size, some state's energy per electron is below `bound`. -/
def EnergyBelow (e : Fin d → Point d) (up : ℕ → ℕ) (bound : ℝ) : Prop :=
  ∀ᶠ n : ℕ in atTop, ∃ ψ : Config d (n ^ d) → ℝ, IsFermiState (up (n ^ d)) ψ ∧
    meanEnergy (coulombEnergy e n) ψ < n ^ d * bound

/-- To refute a lower bound, infinitely many sizes would be enough. -/
theorem EnergyBelow.not_energyAtLeast {up : ℕ → ℕ} (h : EnergyBelow e up b) :
    ¬EnergyAtLeast e up b := fun bound =>
  have ⟨_, ⟨ψ, state, lt⟩, le⟩ := (h.and bound).exists
  (le ψ state).not_gt lt

/-- Jellium is stable, with a constant that doesn't depend on the size of the container. -/
theorem exists_isBackground (hd : 2 ≤ d) (he : 0 < cellVolume e) :
    ∃ C, ∀ n, IsBackground (backgroundCharge e n) C := by
  have : NeZero d := ⟨by omega⟩
  have long := isPositiveType_coulombBand (d := d) le_rfl 1
  --> long : IsPositiveType (coulombBand (Ioc 0 1))
  have short := integrable_ewaldShort hd one_pos
  --> short : Integrable (ewaldShort 1) ℙ
  refine ⟨|ewaldLong 1 (0 : Point d) / 2 + (cellVolume e)⁻¹ * ∫ r : Point d, ewaldShort 1 r|,
    fun n => ⟨hd, (hasBoundedDensity_uniformCharge ..).bddCont_chargePotential hd, abs_nonneg _,
      fun x hx => ?_⟩⟩
  --> n : ℕ;  x : Config d N✝;  hx : Injective x
  --> ⊢ -(|ewaldLong 1 0 / 2 + (cellVolume e)⁻¹ * ∫ (r : Point d), ewaldShort 1 r| * ↑N✝) ≤ jelliumEnergy coulombKernel (backgroundCharge e n) x
  grw [jelliumEnergy_eq_add (fun _ => coulombKernel_eq_ewald zero_le_one) long.locallyIntegrable
    short.locallyIntegrable (isCompact_container e n) hx,
    ← le_abs_self, ← long.le_jelliumEnergy (backgroundCharge e n),
    ← le_jelliumEnergy_of_nonneg (inv_nonneg.2 he.le) short (coulombBand_nonneg _)]
  --> ⊢ -((ewaldLong 1 0 / 2 + …) * ↑N✝) ≤ -(↑N✝ * coulombBand (Ioc 0 1) 0 / 2) + -(↑N✝ * ((cellVolume e)⁻¹ * ∫ (u : Point d), ewaldShort 1 u))
  linarith

/-! ## Choosing the sites -/

/-- Leaving out `O(√N)` sites makes it unlikely that too many particles are kept. -/
theorem exists_hasMargin [NeZero d] (hd : d ≤ 3) (ha : 0 < cellVolume a)
    (denser : cellVolume a < cellVolume e) (hε : 0 < ε) (C : ℝ) :
    ∃ c, ∀ᶠ n : ℕ in atTop, ∃ (L : ℕ) (site : Fin L → Site d),
      Fills a e c n site ∧ HasMargin (n ^ d) L (L * filling a e) ε (C * n ^ d) := by
  have he := ha.trans denser
  --> he : 0 < cellVolume e
  have hq : 0 < filling a e := div_pos ha he
  have lt : filling a e < 1 := (div_lt_one he).2 denser
  obtain ⟨c, ⟨c', h⟩, hc, large⟩ := ((exists_fills hd ha he).and ((eventually_ge_atTop 0).and
    (((tendsto_pow_atTop two_ne_zero).const_mul_atTop hε).eventually_ge_atTop C))).exists
  --> c c' : ℝ
  --> h : ∀ᶠ (n : ℕ) in atTop, ∀ (L : ℕ), ↑n ^ d - ↑L * filling a e ∈ Icc (c * √(↑n ^ d)) ((c + 1) * √(↑n ^ d)) → ∃ site, Fills a e c' n site
  --> hc : 0 ≤ c;  large : C ≤ ε * c ^ 2
  refine ⟨c', h.mp ?_⟩
  --> ⊢ ∀ᶠ (x : ℕ) in atTop, (∀ (L : ℕ), ↑x ^ d - ↑L * filling a e ∈ Icc (c * √(↑x ^ d)) ((c + 1) * √(↑x ^ d)) → ∃ site, Fills a e c' x site) → ∃ L site, Fills a e c' x site ∧ HasMargin (x ^ d) L (↑L * filling a e) ε (C * ↑x ^ d)
  filter_upwards [eventually_mul_sqrt_le (d := d) (c + 1) (sub_pos.2 lt), eventually_ge_atTop 1]
    with n rim hn sites
  --> n : ℕ;  rim : (c + 1) * √(↑n ^ d) ≤ (1 - filling a e) * ↑n ^ d;  hn : 1 ≤ n
  --> sites : ∀ (L : ℕ), ↑n ^ d - ↑L * filling a e ∈ Icc (c * √(↑n ^ d)) ((c + 1) * √(↑n ^ d)) → ∃ site, Fills a e c' n site
  --> ⊢ ∃ L site, Fills a e c' n site ∧ HasMargin (n ^ d) L (↑L * filling a e) ε (C * ↑n ^ d)
  have root : 1 ≤ √(n ^ d) := Real.one_le_sqrt.2 (one_le_pow₀ (mod_cast hn))
  have pos : 0 ≤ filling a e * n ^ d := by positivity
  obtain ⟨L, lower, upper⟩ : ∃ L : ℕ, L * filling a e ≤ n ^ d - c * √(n ^ d) ∧
      n ^ d - c * √(n ^ d) < (L + 1) * filling a e :=
    ⟨_, (le_div_iff₀ hq).1 (Nat.floor_le (div_nonneg (by linarith) hq.le)),
      (div_lt_iff₀ hq).1 (Nat.lt_floor_add_one _)⟩
  obtain ⟨site, fills⟩ := sites L ⟨by linarith, by linarith⟩
  --> site : Fin L → Site d;  fills : Fills a e c' n site
  refine ⟨L, site, fills, hε.le,
    Nat.cast_le.1 (le_of_mul_le_mul_right (by push_cast; linarith) hq), fun l many => ?_⟩
  --> l : ℕ;  many : n ^ d < l  ⊢ C * ↑n ^ d ≤ ε * (↑l - ↑L * filling a e) ^ 2
  have : (n : ℝ) ^ d < l := mod_cast many
  grw [← (by linarith : c * √(n ^ d) ≤ l - L * filling a e), mul_pow, Real.sq_sqrt (by positivity)]
  --> ⊢ C * ↑n ^ d ≤ ε * (c ^ 2 * ↑n ^ d)
  linear_combination (n : ℝ) ^ d * large

/-! ## Measuring at every site -/

/-- Two fields of displacements differ by no exchange, if they satisfy `Q` as seen from each site
that would take part in it. -/
def Separates (a : Fin d → Point d) (spin : Site d → ZMod 2)
    (Q : (Site d → Point d) → (Site d → Point d) → Prop) : Prop :=
  ∀ (v w : Site d → Point d) (σ : Equiv.Perm (Site d)),
    (∀ j, σ j ≠ j → Q (fun i => v (j + i)) fun i => w (j + i)) →
      IsExchange spin (fun i => sitePos a i + v i) (fun i => sitePos a i + w i) σ → σ = 1

theorem Separates.imp {Q Q' : (Site d → Point d) → (Site d → Point d) → Prop}
    (h : Separates a spin Q) (le : ∀ v w, Q' v w → Q v w) : Separates a spin Q' :=
  fun v w σ each => h v w σ fun j hj => le _ _ (each j hj)

/-- `χ` measures the displacements in a `window` around the origin. If it is applied at every site,
then the sites with outcomes in `A` can't be exchanged. -/
structure IsDetector (a : Fin d → Point d) (spin : Site d → ZMod 2) (window : Fin K → Site d)
    (χ : O → Config d K → ℝ) (A : Set O) : Prop extends IsMeasurement χ where
  injective : Injective window
  zero_mem : 0 ∈ range window
  separates : Separates a spin fun v w => ∃ o ∈ A, χ o (v ∘ window) ≠ 0 ∧ χ o (w ∘ window) ≠ 0

/-- A detector for each of the given sites, if the sites in their windows have the numbers `win`.
The displacements are measured from the lattice, shifted by `s`. -/
theorem IsDetector.tellsApart (h : IsDetector a spin window χ (A \ Λ)) {site : Fin L → Site d}
    {label : Fin N → Site d} {win : Fin L → Fin K → Fin N} {k₀ : Fin K} (inj : Injective site)
    (distinct : Injective label) (winInj : ∀ i, Injective (win i))
    (hwin : ∀ i k, label (win i k) = site i + window k) (centre : window k₀ = 0) (s : Point d) :
    TellsApart (spin ∘ site) (win · k₀)
      (fun i o x => χ o ((x + -fun j => sitePos a (label j) + s) ∘ win i)) A Λ := by
  have own (i) : label (win i k₀) = site i := by simp [hwin, centre]
  refine ⟨fun i j eq => inj (by simpa [own] using congrArg label eq),
    fun i => h.comp (winInj i) _, ?_⟩
  --> ⊢ ∀ (o : Fin L → O) (y : Config d N), NoExchange (spin ∘ site) (o ⁻¹' (A \ Λ)) (slice (fun x => win x k₀) {x | ∀ (i : Fin L), χ (o i) … ≠ 0} y)
  rintro o z _ ⟨x, hx, rfl⟩ _ ⟨y, hy, rfl⟩ σ kept ⟨finite, same, place⟩
  -- Extend both configurations, and the exchange between them, to the infinite lattice.
  --> o : Fin L → O;  z : Config d N;  x : Fin N → Point d
  --> hx : x ∈ {x | x ∈ {x | ∀ (i : Fin L), χ (o i) ((x + -fun j => (sitePos a) (label j) + s) ∘ win i) ≠ 0} ∧ EqOn x z (range fun x => win x k₀)ᶜ}
  --> y : Fin N → Point d
  --> hy : y ∈ {x | x ∈ {x | ∀ (i : Fin L), χ (o i) ((x + -fun j => (sitePos a) (label j) + s) ∘ win i) ≠ 0} ∧ EqOn x z (range fun x => win x k₀)ᶜ}
  --> σ : Equiv.Perm (Fin L);  kept : {i | σ i ≠ i} ⊆ o ⁻¹' (A \ Λ);  finite : {i | σ i ≠ i}.Finite
  --> same : ∀ (i : Fin L), (spin ∘ site) (σ i) = (spin ∘ site) i
  --> place : ∀ (i : Fin L), (fun x => x ∘ fun x => win x k₀) y i = (fun x => x ∘ fun x => win x k₀) x (σ i)
  --> ⊢ σ = 1
  let field (x : Config d N) := extend label (x + -fun j => sitePos a (label j) + s) 0
  have spot (x j) : sitePos a (label j) + field x (label j) = x j - s := by
    simp only [field, distinct.extend_apply, Pi.add_apply, Pi.neg_apply]
    --> ⊢ (sitePos a) (label j) + (x j + -((sitePos a) (label j) + s)) = x j - s
    abel
  obtain ⟨τ, hτ, moved, one⟩ := IsExchange.extend (spin := spin) (g := site)
    (x := fun i => sitePos a i + field x i) (y := fun i => sitePos a i + field y i)
    ⟨finite, same, fun i => by simpa [← own, spot] using place i⟩ inj fun i out => by
      --> i : Site d;  out : i ∈ (range site)ᶜ
      --> ⊢ (fun i => (sitePos a) i + field y i) i = (fun i => (sitePos a) i + field x i) i
      rcases em (∃ j, label j = i) with ⟨j, rfl⟩ | none
      --> j : Fin N;  out : label j ∈ (range site)ᶜ
      --> ⊢ (fun i => (sitePos a) i + field y i) (label j) = (fun i => (sitePos a) i + field x i) (label j)
      · simp only [spot, hy.2.trans hx.2.symm (x := j) fun ⟨i, eq⟩ => out ⟨i, eq ▸ (own i).symm⟩]
      --> none : ¬∃ j, label j = i
      · simp [field, none]
  --> τ : Equiv.Perm (Site d)
  --> hτ : IsExchange spin (fun i => (sitePos a) i + field x i) (fun i => (sitePos a) i + field y i) τ
  --> moved : {i | τ i ≠ i} ⊆ site '' {i | σ i ≠ i};  one : τ = 1 → σ = 1
  refine one (h.separates _ _ τ (fun j hj => ?_) hτ)
  --> j : Site d;  hj : τ j ≠ j
  --> ⊢ (fun v w => ∃ o ∈ A \ Λ, χ o (v ∘ window) ≠ 0 ∧ χ o (w ∘ window) ≠ 0) (fun i => field x (j + i)) fun i => field y (j + i)
  obtain ⟨i, hi, rfl⟩ := moved hj
  --> i : Fin L;  hi : i ∈ {i | σ i ≠ i};  hj : τ (site i) ≠ site i
  --> ⊢ ∃ o ∈ A \ Λ, χ o ((fun i_1 => field x (site i + i_1)) ∘ window) ≠ 0 ∧ χ o ((fun i_1 => field y (site i + i_1)) ∘ window) ≠ 0
  exact ⟨_, kept hi, by
    --> ⊢ χ (o i) … ≠ 0 ∧ χ (o i) … ≠ 0
    simpa only [comp_def, ← hwin, field, distinct.extend_apply] using And.intro (hx.1 i) (hy.1 i)⟩

/-- The probability that the particle of site `i` is kept, given the displacements `v`. -/
noncomputable def survival (window : Fin K → Site d) (χ : O → Config d K → ℝ) (A : Set O)
    (v : Site d → Point d) (i : Site d) : ℝ :=
  chance χ A fun k => v (i + window k)

/-- A local measurement gives each site a charge, namely its particle's chance of being kept. -/
theorem IsCrystalState.isChargeField (h : IsCrystalState P u D T) (hχ : IsMeasurement χ)
    (zero : 0 ∈ range window) (hB : ∀ i ∉ B, ∀ k l, i + (window k - window l) ∉ D)
    (bounded : ∀ v : Site d → Point d, ∀ o ∈ A, χ o (v ∘ window) ≠ 0 → ‖v 0‖ ≤ U) :
    IsChargeField P (fun ω => survival window χ A (u ω)) u B U := by
  have := (hχ.bddCont_chance A).continuous
  --> this : Continuous (chance χ A)
  have : Measurable (survival window χ A) := by unfold survival; /-> ⊢ Measurable fun v i => chance χ A fun k => v (i + window k) -/ fun_prop
  obtain ⟨k, hk⟩ := zero
  --> k : Fin K;  hk : window k = 0
  refine ⟨this.comp h.measurable, h.measurable, fun _ _ => ⟨chance_nonneg .., hχ.chance_le_one ..⟩,
    fun ω i ne => ?_, fun j => ?_, fun {i j} far => ?_, h.density⟩
  --> ω : Ω;  i : Site d;  ne : survival window χ A (u ω) i ≠ 0  ⊢ ‖u ω i‖ ≤ U
  · obtain ⟨o, ho, ne⟩ := exists_of_chance_ne_zero ne
    --> o : O;  ho : o ∈ A;  ne : (χ o fun k => u ω (i + window k)) ≠ 0
    simpa using bounded (fun j => u ω (i + j)) o ho ne
  --> j : Site d
  --> ⊢ IdentDistrib (fun ω i => (survival window χ A (u ω) (j + i), u ω (j + i))) (fun ω i => (survival window χ A (u ω) i, u ω i)) P P
  · simpa [comp_def, survival, add_assoc] using
      (h.stationary j).comp (u := fun v i => (survival window χ A v i, v i)) (by fun_prop)
  --> i j : Site d;  far : i - j ∉ B
  --> ⊢ (fun ω => (survival window χ A (u ω) i, u ω i)) ⟂ᵢ[P] fun ω => (survival window χ A (u ω) j, u ω j)
  · have meas : Measurable fun x => (chance χ A x, x k) := by fun_prop
    simpa [comp_def, survival, hk] using (h.indep (i + window ·) (j + window ·)
      (by simpa only [add_sub_add_comm] using hB _ far)).comp meas meas

variable [IsProbabilityMeasure P]

/-- The variational principle for a finite piece of the crystal. -/
theorem IsCrystalState.le_mean (h : IsCrystalState P u D T)
    (hχ : IsDetector a spin window χ (A \ Λ)) {ν : Measure (Point d)} {E C m : ℝ}
    {site : Fin L → Site d} (bound : FermiNonneg (N := N) (weightedEnergy ν 1 · - E))
    (hν : IsBackground ν C) (margin : HasMargin N L m ε (E + C * L))
    (loosens : ∀ o : Fin L → O, Loosens ν price (o ⁻¹' Λ)) (inj : Injective site) (s : Point d) :
    E ≤ #(Finset.univ.image site + Finset.univ.image window) * T +
      L * ∫ ω, toll χ Λ price (u ω ∘ window) ∂P +
      ∫ ω, weightedEnergy ν (survival window χ A (u ω) ∘ site)
        (fun i => sitePos a (site i) + (u ω (site i) + s)) ∂P +
      ε * (∫ ω, imbalance m (survival window χ A (u ω) ∘ site) ∂P + L) := by
  -- Number the sites that lie in some window, so that `win i k` is the `k`th in that of `site i`.
  set J := Finset.univ.image site + Finset.univ.image window
  --> ⊢ E ≤ ↑(#J) * T + … + … + …
  obtain ⟨label, win, distinct, hwin⟩ : ∃ (label : Fin #J → Site d) (win : Fin L → Fin K → Fin #J),
      Injective label ∧ ∀ i k, label (win i k) = site i + window k :=
    ⟨(J.equivFin.symm ·),
      fun i k => J.equivFin ⟨site i + window k, Finset.add_mem_add (by simp) (by simp)⟩,
      Subtype.val_injective.comp J.equivFin.symm.injective, by simp⟩
  obtain ⟨k₀, centre⟩ := hχ.zero_mem
  --> k₀ : Fin K;  centre : window k₀ = 0
  have winInj (i) : Injective (win i) :=
    fun k l eq => hχ.injective (by simpa [hwin] using congrArg label eq)
  let t : Config d #J := fun j => sitePos a (label j) + s
  have := h.measurable
  --> this : Measurable u
  have key := bound.le_mean hν margin loosens (hχ.tellsApart inj distinct winInj hwin centre s)
    (by fun_prop) ((h.kinetic label distinct).translate t) fun i j ne => by
      --> i j : Fin #J;  ne : i ≠ j
      --> ⊢ (fun i j => HasBoundedDensity P fun ω => (u ω ∘ label + t) i - (u ω ∘ label + t) j) i j
      simpa only [Pi.add_apply, comp_apply, add_sub_add_comm, add_comm (t i - t j)] using
        (h.density (distinct.ne ne)).const_add (t i - t j)
  have same (i) : ∫ ω, toll χ Λ price (fun k => u ω (site i + window k)) ∂P =
      ∫ ω, toll χ Λ price (fun k => u ω (window k)) ∂P :=
    ((h.stationary _).comp
      ((hχ.bddCont_toll Λ price).1.comp (f := (· ∘ window)) (by fun_prop)).measurable).integral_eq
  simp only [toll, hχ.recoil_comp (winInj _), chance, t, add_neg_cancel_right] at key same
  --> same : ∀ (i : Fin L), ∫ (ω : Ω), (recoil χ fun k => u ω (site i + window k)) + price * ∑ o, (χ o fun k => u ω (site i + window k)) ^ 2 * if o ∈ Λ then 1 else 0 ∂P = ∫ (ω : Ω), (recoil χ fun k => u ω (window k)) + price * ∑ o, (χ o fun k => u ω (window k)) ^ 2 * if o ∈ Λ then 1 else 0 ∂P
  simpa only [comp_def, hwin, same, survival, toll, chance, Fin.sum_const, nsmul_eq_mul,
    Pi.add_apply, centre, add_zero, add_left_comm (u _ _)] using key

/-! ## The limit

The crystal has the cell `a`, and is a little denser than the gas, whose cell is `e`. The outcomes
in `A` keep a particle, which happens with the probability `filling a e`, and those in `Λ` make it
pay the `price`. -/

section

variable (h : IsCrystalState P u D T) (hd : d ∈ Icc 2 3) (ha : 0 < cellVolume a)
  (denser : cellVolume a < cellVolume e) (hχ : IsDetector a spin window χ (A \ Λ))
  (loosens : ∀ n L (o : Fin L → O), Loosens (backgroundCharge e n) price (o ⁻¹' Λ))
  (field : IsChargeField P (fun ω => survival window χ A (u ω)) u B U)
  (neutral : ∫ ω, survival window χ A (u ω) 0 ∂P = filling a e) {Φ : Point d → ℝ}
  (hΦ : IsCavityBound a B (2 * U) Φ) (cont : Continuous Φ)
include h hd ha denser hχ loosens field neutral hΦ cont

/-- If a lower bound `b` holds for infinitely many sizes, it can't exceed the trial state's energy
per kept particle. On the right are the kinetic energy, the cost of the detector, and the potential
energy, all per site. -/
theorem IsCrystalState.le_of_energyAtLeast
    (bound : ∃ᶠ n : ℕ in atTop, ∀ ψ : Config d (n ^ d) → ℝ, IsFermiState (n ^ d / 2) ψ →
      n ^ d * b ≤ meanEnergy (coulombEnergy e n) ψ) :
    filling a e * b ≤ T + (∫ ω, toll χ Λ price (u ω ∘ window) ∂P +
      siteEnergy a P (fun ω => survival window χ A (u ω)) u B Φ) := by
  have : NeZero d := ⟨by grind⟩
  have he := ha.trans denser
  --> he : 0 < cellVolume e
  have hq : 0 < filling a e := div_pos ha he
  have hT := h.kinetic_nonneg
  --> hT : 0 ≤ T
  generalize hV : ∫ ω, toll χ Λ price (u ω ∘ window) ∂P + _ = V
  --> V : ℝ
  --> hV : ∫ (ω : Ω), toll χ Λ price (u ω ∘ window) ∂P + siteEnergy a P (fun ω => survival window χ A (u ω)) u B Φ = V
  --> ⊢ filling a e * b ≤ T + V
  refine le_of_forall_pos_le_add fun δ hδ => ?_
  --> δ : ℝ;  hδ : 0 < δ  ⊢ filling a e * b ≤ T + V + δ
  obtain ⟨ε, hε, small⟩ := exists_pos_mul_lt hδ (T + |V| + filling a e + #B + 1)
  --> ε : ℝ;  hε : 0 < ε;  small : (T + |V| + filling a e + ↑(#B) + 1) * ε < δ
  obtain ⟨C, hν⟩ := exists_isBackground hd.1 he
  --> C : ℝ;  hν : ∀ (n : ℕ), IsBackground (backgroundCharge e n) C
  obtain ⟨c, sizes⟩ := exists_hasMargin hd.2 ha denser hε (b + C / filling a e)
  --> c : ℝ
  --> sizes : ∀ᶠ (n : ℕ) in atTop, ∃ L site, Fills a e c n site ∧ HasMargin (n ^ d) L (↑L * filling a e) ε ((b + C / filling a e) * ↑n ^ d)
  obtain ⟨s, potential⟩ :=
    field.exists_eventually_weightedEnergy_le (by grind) ha he neutral hΦ cont c hε
  -- Take one size at which the bound holds, and all the errors are at most `ε` per electron.
  --> s : Point d
  --> potential : ∀ᶠ (n : ℕ) in atTop, ∀ {L : ℕ} {site : Fin L → Site d}, Fills a e c n site → ∫ (ω : Ω), weightedEnergy (backgroundCharge e n) (survival window χ A (u ω) ∘ site) fun i => (sitePos a) (site i) + (u ω (site i) + s) ∂P ≤ ↑L * siteEnergy a P (fun ω => survival window χ A (u ω)) u B Φ + ε * ↑n ^ d
  refine frequently_const.1 (bound.mp ?_)
  --> ⊢ ∀ᶠ (x : ℕ) in atTop, (∀ (ψ : Config d (x ^ d) → ℝ), IsFermiState (x ^ d / 2) ψ → ↑x ^ d * b ≤ meanEnergy (coulombEnergy e x) ψ) → filling a e * b ≤ T + V + δ
  filter_upwards [sizes, potential, eventually_card_add_le ha he (.image window .univ) hε,
    eventually_mul_sqrt_le (d := d) √c hε, eventually_gt_atTop 0]
    with n ⟨L, site, fills, margin⟩ potential labels rim hn bound
  --> n L : ℕ;  site : Fin L → Site d;  fills : Fills a e c n site
  --> margin : HasMargin (n ^ d) L (↑L * filling a e) ε ((b + C / filling a e) * ↑n ^ d)
  --> potential : ∀ {L : ℕ} {site : Fin L → Site d}, Fills a e c n site → ∫ (ω : Ω), weightedEnergy (backgroundCharge e n) (survival window χ A (u ω) ∘ site) fun i => (sitePos a) (site i) + (u ω (site i) + s) ∂P ≤ ↑L * siteEnergy a P (fun ω => survival window χ A (u ω)) u B Φ + ε * ↑n ^ d
  --> labels : ∀ (I : Finset (Site d)), (∀ i ∈ I, Touches a e n i) → ↑(#(I + Finset.image window Finset.univ)) * filling a e ≤ (1 + ε) * ↑n ^ d
  --> rim : √c * √(↑n ^ d) ≤ ε * ↑n ^ d;  hn : 0 < n
  --> bound : ∀ (ψ : Config d (n ^ d) → ℝ), IsFermiState (n ^ d / 2) ψ → ↑n ^ d * b ≤ meanEnergy (coulombEnergy e n) ψ
  have charge := fills.charge_le
  --> charge : ↑L * filling a e ≤ ↑n ^ d
  have fermi := fermiNonneg_of_le_meanEnergy (locallyIntegrable_coulombEnergy hd.1 he n) bound
  --> fermi : FermiNonneg fun x => coulombEnergy e n x - ↑n ^ d * b
  rw [coulombEnergy_eq_jelliumEnergy he, ← weightedEnergy_one] at fermi
  --> fermi : FermiNonneg fun x => weightedEnergy (backgroundCharge e n) 1 x - ↑n ^ d * b
  have damage : n ^ d * b + C * L ≤ (b + C / filling a e) * n ^ d := by
    have := (hν n).nonneg
    --> this : 0 ≤ C
    linear_combination C * (le_div_iff₀ hq).2 charge
  have finite :=
    h.le_mean hχ fermi (hν n) { margin with price l many := damage.trans (margin.price l many) }
      (loosens n L) fills.injective s
  --> finite : ↑n ^ d * b ≤ ↑(#(Finset.image site Finset.univ + Finset.image window Finset.univ)) * T + ↑L * ∫ (ω : Ω), toll χ Λ price (u ω ∘ window) ∂P + ∫ (ω : Ω), weightedEnergy (backgroundCharge e n) (survival window χ A (u ω) ∘ site) fun i => (sitePos a) (site i) + (u ω (site i) + s) ∂P + ε * (∫ (ω : Ω), imbalance (↑L * filling a e) (survival window χ A (u ω) ∘ site) ∂P + ↑L)
  have variance := neutral ▸ field.integral_imbalance_le fills.injective
  --> variance : ∫ (ω : Ω), imbalance (↑L * filling a e) (survival window χ A (u ω) ∘ site) ∂P ≤ ↑L * ↑(#B)
  have bulk : -V * (n ^ d - L * filling a e) ≤ |V| * (ε * n ^ d) :=
    mul_le_mul (neg_le_abs V) (by linarith [fills.le_charge ha he]) (sub_nonneg.2 charge)
      (abs_nonneg V)
  refine le_of_mul_le_mul_left (a := (n : ℝ) ^ d) ?_ (by positivity)
  --> ⊢ ↑n ^ d * (filling a e * b) ≤ ↑n ^ d * (T + V + δ)
  linear_combination filling a e * (finite + potential fills + ε * variance + L * hV) + bulk +
    T * labels (.image site .univ) (by simpa using fills.touches) + ε * (#B + 1) * charge +
    (n : ℝ) ^ d * small.le

/-- **The upper bound** for the electron gas, from any crystal state and any detector. -/
theorem IsCrystalState.energyBelow (hb : T + (∫ ω, toll χ Λ price (u ω ∘ window) ∂P +
      siteEnergy a P (fun ω => survival window χ A (u ω)) u B Φ) < filling a e * b) :
    EnergyBelow e (· / 2) b := by
  unfold EnergyBelow
  --> ⊢ ∀ᶠ (n : ℕ) in atTop, ∃ ψ, IsFermiState ((fun x => x / 2) (n ^ d)) ψ ∧ meanEnergy (coulombEnergy e n) ψ < ↑n ^ d * b
  contrapose! hb
  --> hb : ∃ᶠ (x : ℕ) in atTop, ∀ (ψ : Config d (x ^ d) → ℝ), IsFermiState (x ^ d / 2) ψ → ↑x ^ d * b ≤ meanEnergy (coulombEnergy e x) ψ
  --> ⊢ filling a e * b ≤ T + (∫ (ω : Ω), toll χ Λ price (u ω ∘ window) ∂P + siteEnergy a P (fun ω => survival window χ A (u ω)) u B Φ)
  exact h.le_of_energyAtLeast hd ha denser hχ loosens field neutral hΦ cont hb

end

end Jellium.Crystal

end Crystal.Limit

section Crystal.Bound

/-! # The potential energy in terms of the undisturbed trial state

Discarding particles can only lower the repulsion between nearby sites. So we need only means in the
trial state itself: of the repulsion for each nearby pair, and of the cavity's potential for one
distant pair. -/

open MeasureTheory ProbabilityTheory Set Function
open scoped Finset

namespace Jellium.Crystal

variable {d : ℕ} {Ω : Type*} [MeasurableSpace Ω] {P : Measure Ω} [IsProbabilityMeasure P]
  {u : Ω → Site d → Point d} {a : Fin d → Point d} {D : Set (Site d)} {B W : Finset (Site d)}
  {T U q V : ℝ}

/-- The vector from the particle of the origin to that of the site `i`. -/
noncomputable def bond (a : Fin d → Point d) (i : Site d) (v : Site d → Point d) : Point d :=
  sitePos a i + (v i - v 0)

/-- `V` bounds the potential energy per site, if the fraction `q` of the particles is kept, all
within `U` of their sites. The sites outside `B` and the background give at most `c₀ + Ψ`. -/
def PotentialLe (P : Measure Ω) (u : Ω → Site d → Point d) (a : Fin d → Point d)
    (B : Finset (Site d)) (U q V : ℝ) : Prop :=
  ∃ (Ψ : Point d → ℝ) (c₀ near far : ℝ), Continuous Ψ ∧ 0 ≤ Ψ ∧
    IsCavityBound a B (2 * U) (c₀ + Ψ ·) ∧
    MeanLe P (fun ω => ∑ i ∈ B.erase 0, coulombKernel (bond a i (u ω))) near ∧
    (∀ i ∉ B, MeanLe P (fun ω => Ψ (u ω i - u ω 0)) far) ∧ (near + q ^ 2 * c₀ + far) / 2 ≤ V

/-- A bound on the potential energy of the undisturbed state survives the discarding of
particles. -/
theorem IsChargeField.siteEnergy_le {κ : Ω → Site d → ℝ} (h : IsChargeField P κ u B U) (hd : 2 ≤ d)
    (neutral : ∫ ω, κ ω 0 ∂P = q) (hV : PotentialLe P u a B U q V) :
    ∃ Φ, IsCavityBound a B (2 * U) Φ ∧ Continuous Φ ∧ siteEnergy a P κ u B Φ ≤ V := by
  have : NeZero d := ⟨by omega⟩
  obtain ⟨Ψ, c₀, near, far, hΨ, pos, cavity, repulsion, mean, hV⟩ := hV
  --> Ψ : Point d → ℝ;  c₀ near far : ℝ;  hΨ : Continuous Ψ;  pos : 0 ≤ Ψ
  --> cavity : IsCavityBound a B (2 * U) fun x => c₀ + Ψ x
  --> repulsion : MeanLe P (fun ω => ∑ i ∈ B.erase 0, coulombKernel (bond a i (u ω))) near
  --> mean : ∀ i ∉ B, MeanLe P (fun ω => Ψ (u ω i - u ω 0)) far;  hV : (near + q ^ 2 * c₀ + far) / 2 ≤ V
  refine ⟨_, cavity, by fun_prop, le_trans ?_ hV⟩
  --> ⊢ (siteEnergy a P κ u B fun x => c₀ + Ψ x) ≤ (near + q ^ 2 * c₀ + far) / 2
  have drop (ω i) {x : ℝ} (hx : 0 ≤ x) : κ ω i * κ ω 0 * x ≤ x :=
    mul_le_of_le_one_left hx (unitInterval.mul_mem (h.unit ω i) (h.unit ω 0)).2
  rw [siteEnergy, add_assoc]
  --> ⊢ (∑ i ∈ B, ∫ (ω : Ω), κ ω i * κ ω 0 * coulombKernel ((sitePos a) i + (u ω i - u ω 0)) ∂P + ∫ (p : Ω × Ω), κ p.1 0 * κ p.2 0 * (c₀ + Ψ (u p.1 0 - u p.2 0)) ∂P.prod P) / 2 ≤ (near + (q ^ 2 * c₀ + far)) / 2
  gcongr (?_ + ?_) / 2
  --> ⊢ ∑ i ∈ B, ∫ (ω : Ω), κ ω i * κ ω 0 * coulombKernel ((sitePos a) i + (u ω i - u ω 0)) ∂P ≤ near
  · have pair (i) (_ : i ∈ B.erase 0) := h.integrable_pair hd (sitePos a i) i 0
    --> pair : ∀ i ∈ B.erase 0, Integrable (fun ω => κ ω i * κ ω 0 * coulombKernel ((sitePos a) i + (u ω i - u ω 0))) P
    rw [← B.sum_erase (a := 0) (by simp), ← integral_finsetSum _ pair]
    --> ⊢ ∫ (a_1 : Ω), ∑ i ∈ B.erase 0, κ a_1 i * κ a_1 0 * coulombKernel ((sitePos a) i + (u a_1 i - u a_1 0)) ∂P ≤ near
    exact (integral_mono (integrable_finsetSum _ pair) repulsion.1
      fun ω => Finset.sum_le_sum fun i _ => drop ω i (coulombKernel_nonneg _)).trans repulsion.2
  -- Any distant site stands for an independent copy of the origin.
  --> ⊢ ∫ (p : Ω × Ω), κ p.1 0 * κ p.2 0 * (c₀ + Ψ (u p.1 0 - u p.2 0)) ∂P.prod P ≤ q ^ 2 * c₀ + far
  obtain ⟨i, hi⟩ := B.exists_notMem
  --> i : Site d;  hi : i ∉ B
  have law := (h.identDistrib_far (i := i) (j := 0) (by simpa)).comp
    (u := fun z => z.1.1 * z.2.1 * Ψ (z.1.2 - z.2.2)) (by fun_prop)
  --> law : IdentDistrib ((fun z => z.1.1 * z.2.1 * Ψ (z.1.2 - z.2.2)) ∘ fun ω => ((κ ω i, u ω i), κ ω 0, u ω 0)) ((fun z => z.1.1 * z.2.1 * Ψ (z.1.2 - z.2.2)) ∘ fun p => ((κ p.1 0, u p.1 0), κ p.2 0, u p.2 0)) P (P.prod P)
  have int := h.integrable_mul (h.integrable_mul (mean i hi).1 0) i
  --> int : Integrable (fun ω => κ ω i * (κ ω 0 * Ψ (u ω i - u ω 0))) P
  have charge := (h.memLp 0 1).integrable le_rfl
  --> charge : Integrable (fun x => κ x 0) P
  simp only [comp_def, ← mul_assoc, mul_add] at law int ⊢
  --> law : IdentDistrib (fun x => κ x i * κ x 0 * Ψ (u x i - u x 0)) (fun x => κ x.1 0 * κ x.2 0 * Ψ (u x.1 0 - u x.2 0)) P (P.prod P)
  --> int : Integrable (fun ω => κ ω i * κ ω 0 * Ψ (u ω i - u ω 0)) P
  --> ⊢ ∫ (p : Ω × Ω), κ p.1 0 * κ p.2 0 * c₀ + κ p.1 0 * κ p.2 0 * Ψ (u p.1 0 - u p.2 0) ∂P.prod P ≤ q ^ 2 * c₀ + far
  grw [integral_add ((charge.mul_prod charge).mul_const c₀) (law.integrable_snd int),
    integral_mul_const, integral_prod_mul (κ · 0) (κ · 0), ← law.integral_eq, sq, neutral,
    integral_mono int (mean i hi).1 fun ω => drop ω i (pos _), (mean i hi).2]

/-- A test that bounds the displacement can be tuned to keep the fraction `q` of the particles. The
set `B` must hold every site whose test is correlated with the origin's. -/
theorem IsCrystalState.exists_chargeField (h : IsCrystalState P u D T) {cost loss : ℝ}
    {Q : (Site d → Point d) → (Site d → Point d) → Prop} (test : Affords P u W Q cost loss)
    (bounded : ∀ v, Q v v → ‖v 0‖ ≤ U) (zero : 0 ∈ W) (hq : q ∈ Ioc 0 (1 - loss))
    (hB : ∀ i ∉ B, ∀ j ∈ W, ∀ k ∈ W, i + (j - k) ∉ D) :
    ∃ (O : Type) (_ : Fintype O) (χ : O → Config d #W → ℝ) (A : Set O), IsMeasurement χ ∧
      ∫ ω, recoil χ (u ω ∘ numbering W) ∂P ≤ cost ∧
      IsChargeField P (fun ω => survival (numbering W) χ A (u ω)) u B U ∧
      ∫ ω, survival (numbering W) χ A (u ω) 0 ∂P = q ∧
      ∀ o ∈ A, ∀ v w, χ o (v ∘ numbering W) ≠ 0 → χ o (w ∘ numbering W) ≠ 0 → Q v w := by
  obtain ⟨O, _, χ, A, hχ, kicks, neutral, hQ⟩ := test.exists_tuned h.measurable hq
  --> O : Type;  w✝ : Fintype O;  χ : O → Config d #W → ℝ;  A : Set O;  hχ : IsMeasurement χ
  --> kicks : ∫ (ω : Ω), recoil χ (u ω ∘ numbering W) ∂P ≤ cost
  --> neutral : ∫ (ω : Ω), chance χ A (u ω ∘ numbering W) ∂P = q
  --> hQ : ∀ o ∈ A, ∀ (v w : Site d → Point d), χ o (v ∘ numbering W) ≠ 0 → χ o (w ∘ numbering W) ≠ 0 → Q v w
  have mem (k) : numbering W k ∈ W := (range_numbering W).le ⟨k, rfl⟩
  exact ⟨O, _, χ, A, hχ, kicks, h.isChargeField hχ ((range_numbering W).ge zero)
    (fun i hi k l => hB i hi _ (mem k) _ (mem l)) fun v o ho ne => bounded v (hQ o ho v v ne ne),
    by simpa [survival, comp_def] using neutral, hQ⟩

end Jellium.Crystal

end Crystal.Bound

section Crystal.LooseBound

/-! # The upper bound with loose particles

In the plane, a particle that fails the tests against exchange can be kept as a loose one, which is
much cheaper than discarding it. We discard only those that are very far from their sites. That
depends on no other particle, so it adds nothing to the range of the correlations. -/

open MeasureTheory Set Function Real
open scoped Finset RealInnerProductSpace

namespace Jellium.Crystal

variable {d : ℕ} {Ω : Type*} [MeasurableSpace Ω] {P : Measure Ω} [IsProbabilityMeasure P]
  {u : Ω → Site d → Point d} {a e : Fin d → Point d} {D : Set (Site d)} {B W : Finset (Site d)}
  {spin : Site d → ZMod 2} {Q : (Site d → Point d) → (Site d → Point d) → Prop}
  {f : (Site d → Point d) → ℝ} {T U V b p κ τ cost price : ℝ}

variable (W Q f price) in
/-- Some test enforces `Q`. Its recoil, plus a `price` for each failure, is at most `f`. -/
def Fines : Prop := ∃ c l, Enforces W Q c l ∧ ∀ v, c v + price * l v ≤ f v

/-- Such a bound, for a test with the steepness `κ` whether a coordinate `t` is negative. Its
greatest recoil is `r`, and the price is `c`. -/
noncomputable def fine (r c κ t : ℝ) : ℝ := if t < 0 then (r + 5 / 2 * c) * exp (κ * t) else c

theorem alarm_le_fine (pos : 0 ≤ price) (κ t : ℝ) : price * alarm κ t ≤ fine 0 price κ t := by
  unfold fine alarm
  --> ⊢ price * min 1 (5 / 2 * rexp (κ * t)) ≤ if t < 0 then (0 + 5 / 2 * price) * rexp (κ * t) else price
  split_ifs <;> [grw [min_le_right]; grw [min_le_left]] <;> linarith

/-- The cost of a test, from that of the same test with its gradient normalised. -/
theorem le_fine {g : ℝ} (pos : 0 ≤ price) (hg : 0 < g) (t : ℝ) :
    kick (κ / √g) t * g + price * alarm (κ / √g) t ≤ fine (5 / 16 * κ ^ 2) price κ (t / √g) := by
  grw [alarm_le_fine pos]
  --> ⊢ kick (κ / √g) t * g + fine 0 price (κ / √g) t ≤ fine (5 / 16 * κ ^ 2) price κ (t / √g)
  simp only [fine, kick, div_lt_iff₀ (sqrt_pos.2 hg), zero_mul, div_pow, sq_sqrt hg.le,
    div_mul_eq_mul_div κ, mul_div_assoc κ]
  --> ⊢ ((if t < 0 then 5 / 16 * (κ ^ 2 / g) * rexp (κ * (t / √g)) else 0) * g + if t < 0 then (0 + 5 / 2 * price) * rexp (κ * (t / √g)) else price) ≤ if t < 0 then (5 / 16 * κ ^ 2 + 5 / 2 * price) * rexp (κ * (t / √g)) else price
  split_ifs <;> exact le_of_eq (by field)

/-- A test that finds the sign of `f`. It is cheap unless that is near zero. -/
theorem IsObservable.enforces_sign (hf : IsObservable W f 1) (neg : IsObservable W (-f ·) 1)
    (hτ : 0 ≤ τ) : Enforces W (fun v w => f v + f w ≠ 0)
      (fun v => 5 / 16 * τ ^ 2 * exp (-(τ * |f v|))) fun v => 5 / 2 * exp (-(τ * |f v|)) := by
  have sure (t) {x y : ℝ} (pos : 0 ≤ x) (le : x ≤ y) : alarm τ t * x ≤ y :=
    (mul_le_of_le_one_left pos (min_le_left ..)).trans le
  have rare (s t) := sure s (alarm_nonneg τ t) (min_le_right ..)
  --> rare : ∀ (s t : ℝ), alarm τ s * alarm τ t ≤ 5 / 2 * rexp (τ * t)
  refine (Enforces.ask hf hτ (.pass fun _ _ hv hw => (add_neg hv hw).ne)
    ((neg.enforces_neg hτ).imp fun _ _ _ _ _ => by linarith)).mono (fun v => ?_) fun v => ?_
  --> v : Site d → Point d
  --> ⊢ kick τ (f v) * 1 + 0 v + alarm τ (f v) * (kick τ (-f v) * 1) ≤ 5 / 16 * τ ^ 2 * rexp (-(τ * |f v|))
  all_goals obtain ⟨eq, sign⟩ | ⟨eq, sign⟩ := abs_cases (f v)
  --> eq : |f v| = f v;  sign : 0 ≤ f v
  · simpa [eq, kick.eq_1 τ (f v), sign.not_gt] using
      sure (f v) (kick_nonneg τ (-f v)) (kick_le_exp le_rfl _)
  --> eq : |f v| = -f v;  sign : f v < 0
  · simp [eq, kick, sign, sign.not_gt]
  --> eq : |f v| = f v;  sign : 0 ≤ f v
  --> ⊢ 0 v + alarm τ (f v) * alarm τ (-f v) ≤ 5 / 2 * rexp (-(τ * |f v|))
  · simpa [eq] using rare (f v) (-f v)
  --> eq : |f v| = -f v;  sign : f v < 0
  --> ⊢ 0 v + alarm τ (f v) * alarm τ (-f v) ≤ 5 / 2 * rexp (-(τ * |f v|))
  · simpa [eq, mul_comm] using rare (-f v) (f v)

/-- **A test against a swap.** We ask whether two particles are in order along `x`. If not, they get
an *appeal*. They are probably passing each other at some distance along `y`, so we can tell them
apart by that instead. -/
theorem fines_swap {i : Site d} {x y : Point d} (mem : i ∈ W) (zero : 0 ∈ W) (ne : i ≠ 0)
    (hx : 2 * ‖x‖ ^ 2 = 1) (hy : 2 * ‖y‖ ^ 2 = 1) (hκ : 0 ≤ κ) (hτ : 0 ≤ τ) (pos : 0 ≤ price) :
    Fines W (fun v w => bond a i v + bond a i w ≠ 0) (fun v =>
      fine (5 / 16 * κ ^ 2) 0 κ (-⟪x, bond a i v⟫) + fine 0 (5 / 16 * τ ^ 2 + 5 / 2 * price) κ
        (-⟪x, bond a i v⟫) * exp (-(τ * |⟪y, bond a i v⟫|))) price := by
  have along {x : Point d} (hx : 2 * ‖x‖ ^ 2 = 1) : IsObservable W (⟪x, bond a i ·⟫) 1 := by
    convert! isObservable_linear (W := W) (n := 2) (site := fun k => if k = 0 then i else 0)
      (by grind only) (fun k => if k = 0 then x else -x) (-⟪x, sitePos a i⟫) using 2 <;>
      simp [Finset.sum_range_succ, ne, ne.symm, bond, inner_add_right, inner_sub_right] <;> linarith
  have against {x : Point d} (hx : 2 * ‖x‖ ^ 2 = 1) : IsObservable W (-⟪x, bond a i ·⟫) 1 := by
    simpa using @along (-x) (by simpa)
  have apart (x) {s t : Point d} : ⟪x, s⟫ + ⟪x, t⟫ ≠ 0 → s + t ≠ 0 :=
    mt fun eq => by rw [← inner_add_right, eq, inner_zero_right]
  refine ⟨_, _, .ask (against hx) hκ (.pass fun _ _ _ _ => apart x fun _ => by linarith)
    (((along hy).enforces_sign (against hy) hτ).imp fun _ _ ne _ => apart y ne), fun v => ?_⟩
  --> v : Site d → Point d
  --> ⊢ kick κ (-⟪x, bond a i v⟫) * 1 + 0 v + alarm κ (-⟪x, bond a i v⟫) * (5 / 16 * τ ^ 2 * rexp (-(τ * |⟪y, bond a i v⟫|))) + price * (0 v + alarm κ (-⟪x, bond a i v⟫) * (5 / 2 * rexp (-(τ * |⟪y, bond a i v⟫|)))) ≤ … v
  beta_reduce
  --> ⊢ kick κ (-⟪x, bond a i v⟫) * 1 + 0 v + alarm κ (-⟪x, bond a i v⟫) * (5 / 16 * τ ^ 2 * rexp (-(τ * |⟪y, bond a i v⟫|))) + price * (0 v + alarm κ (-⟪x, bond a i v⟫) * (5 / 2 * rexp (-(τ * |⟪y, bond a i v⟫|)))) ≤ fine (5 / 16 * κ ^ 2) 0 κ (-⟪x, bond a i v⟫) + fine 0 (5 / 16 * τ ^ 2 + 5 / 2 * price) κ (-⟪x, bond a i v⟫) * rexp (-(τ * |⟪y, bond a i v⟫|))
  grw [← alarm_le_fine (by positivity)]
  --> ⊢ … ≤ … + (5 / 16 * τ ^ 2 + 5 / 2 * price) * alarm κ (-⟪x, bond a i v⟫) * rexp (-(τ * |⟪y, bond a i v⟫|))
  simp only [fine, kick, mul_zero, add_zero, Pi.zero_apply]
  --> ⊢ (if -⟪x, bond a i v⟫ < 0 then 5 / 16 * κ ^ 2 * rexp (κ * -⟪x, bond a i v⟫) else 0) * 1 + … + price * (0 + …) ≤ (if -⟪x, bond a i v⟫ < 0 then 5 / 16 * κ ^ 2 * rexp (κ * -⟪x, bond a i v⟫) else 0) + …
  linarith

/-- The *leash* is the test whether the origin's particle is within `U` of its site. It turns from
passing to failing over one bohr, and there its recoil is below `5 / 4`. -/
theorem affords_leash (hu : Measurable u) (hU : 1 ≤ U) (rare : P.real {ω | U - 1 < ‖u ω 0‖} ≤ p) :
    Affords P u {0} (fun v _ => ‖v 0‖ ≤ U) (5 / 4 * p) p := by
  obtain ⟨θ, ramp⟩ := exists_isRamp d (sub_nonneg.2 hU) (sub_one_lt U)
  --> θ : Point d → ℝ;  ramp : IsRamp θ (U - 1) U
  obtain ⟨k, hk⟩ := (range_numbering {(0 : Site d)}).ge (Finset.mem_singleton_self 0)
  --> k : Fin #{0};  hk : numbering {0} k = 0
  let far (v : Site d → Point d) : ℝ := if U - 1 < ‖v 0‖ then 1 else 0
  have meas : MeasurableSet {ω | U - 1 < ‖u ω 0‖} := measurableSet_lt measurable_const (by fun_prop)
  have mean : MeanLe P (fun ω => far (u ω)) p :=
    ⟨(integrable_const 1).indicator meas, (integral_indicator_one meas).trans_le rare⟩
  obtain ⟨measurement, kicks⟩ := ramp.isMeasurement k
  --> measurement : IsMeasurement (question fun x => θ (x k))
  --> kicks : ∀ (x : Config d #{0}), recoil (question fun x => θ (x k)) x = ‖fderiv ℝ θ (x k)‖ ^ 2 / 2
  refine ⟨(5 / 4 * far ·), far, ⟨_, _, _, {true}, measurement, fun v => ?_, fun v => ?_, ?_⟩,
    mean.const_mul (by norm_num), mean⟩
  --> v : Site d → Point d
  --> ⊢ recoil (question fun x => θ (x k)) (v ∘ numbering {0}) ≤ (fun x => 5 / 4 * far x) v
  · rcases le_or_gt ‖v 0‖ (U - 1) with inside | out
    --> inside : ‖v 0‖ ≤ U - 1
    · simp [kicks, hk, far, inside.not_gt, ramp.fderiv_inside inside]
    --> out : U - 1 < ‖v 0‖
    · grw [kicks, ramp.slope_le]
      --> ⊢ rampSlope (U - 1) U ^ 2 / 2 ≤ (fun x => 5 / 4 * far x) v
      norm_num [far, out, rampSlope]
  --> v : Site d → Point d  ⊢ 1 - chance (question fun x => θ (x k)) {true} (v ∘ numbering {0}) ≤ far v
  · rcases le_or_gt ‖v 0‖ (U - 1) with inside | out
    --> inside : ‖v 0‖ ≤ U - 1
    · simp [chance, question, hk, far, inside.not_gt, ramp.inside inside]
    --> out : U - 1 < ‖v 0‖
    · simp [far, out, chance_nonneg]
  --> ⊢ ∀ o ∈ {true}, ∀ (v w : Site d → Point d), question (fun x => θ (x k)) o (v ∘ numbering {0}) ≠ 0 → question (fun x => θ (x k)) o (w ∘ numbering {0}) ≠ 0 → (fun v x => ‖v 0‖ ≤ U) v w
  · rintro _ rfl v - ne -
    --> v : Site d → Point d;  ne : question (fun x => θ (x k)) true (v ∘ numbering {0}) ≠ 0  ⊢ ‖v 0‖ ≤ U
    exact le_of_not_ge fun out => ne (by simp [question, hk, ramp.outside out])

/-- A measurement of fewer sites is also one of more. -/
theorem IsMeasurement.exists_widen {O : Type*} [Fintype O] {χ : O → Config d #B → ℝ}
    (h : IsMeasurement χ) (sub : B ⊆ W) :
    ∃ η : O → Config d #W → ℝ, IsMeasurement η ∧ ∀ v : Site d → Point d,
      recoil η (v ∘ numbering W) = recoil χ (v ∘ numbering B) ∧
      ∀ o, η o (v ∘ numbering W) = χ o (v ∘ numbering B) := by
  obtain ⟨g, eq⟩ := range_subset_range_iff_exists_comp.1
    ((range_numbering B).trans_le (le_of_le_of_eq sub (range_numbering W).symm))
  --> g : Fin #B → Fin #W;  eq : numbering B = numbering W ∘ g
  have inj := (eq ▸ numbering_injective B).of_comp
  --> inj : Injective g
  exact ⟨_, h.comp inj 0, by rw [h.recoil_comp inj]; /-> ⊢ ∀ (v : Site d → Point d), (fun x => recoil χ ((x + 0) ∘ g)) (v ∘ numbering W) = recoil χ (v ∘ numbering B) ∧ ∀ (o : O), χ o ((v ∘ numbering W + 0) ∘ g) = χ o (v ∘ numbering B) -/ simp [eq, comp_assoc]⟩

/-- **The upper bound** in the plane, if a particle that fails a test becomes loose. The hypothesis
`hb` adds up the energy per site: `T` is kinetic, `5 / 4 * p` pays for the leash, `cost` for the
other tests, and `V` is potential. -/
theorem IsCrystalState.energyBelow_loose (h : IsCrystalState P u D T)
    (hd : d = 2) (ha : 0 < cellVolume a) (he : 0 < cellVolume e)
    (hU : 1 ≤ U) (rare : P.real {ω | U - 1 < ‖u ω 0‖} ≤ p) (denser : filling a e < 1 - p)
    (tests : Fines W Q f price) (zero : 0 ∈ W)
    (separates : Separates a spin fun v w => ‖v 0‖ ≤ U ∧ ‖w 0‖ ≤ U ∧ Q v w)
    (enough : 37.5 / cellVolume e ≤ price) (mean : MeanLe P (fun ω => f (u ω)) cost) (hD : D ⊆ B)
    (hV : PotentialLe P u a B U (filling a e) V)
    (hb : T + (5 / 4 * p + cost) + V < filling a e * b) : EnergyBelow e (· / 2) b := by
  subst hd
  -- The leash `χ` decides whether a particle is kept, and the tests `η` whether it is loose.
  --> u : Ω → Site 2 → Point 2;  a e : Fin 2 → Point 2;  D : Set (Site 2);  B W : Finset (Site 2)
  --> spin : Site 2 → ZMod 2;  Q : (Site 2 → Point 2) → (Site 2 → Point 2) → Prop
  --> f : (Site 2 → Point 2) → ℝ
  obtain ⟨O, _, χ₀, A, hχ₀, kicks, field, neutral, leash⟩ :=
    h.exists_chargeField (q := filling a e) (B := B) (affords_leash h.measurable hU rare)
      (fun _ => id) (by simp) ⟨div_pos ha he, denser.le⟩ (by simpa using fun i => mt (@hD i))
  --> O : Type;  w✝ : Fintype O;  χ₀ : O → Config 2 #{0} → ℝ;  A : Set O;  hχ₀ : IsMeasurement χ₀
  --> kicks : ∫ (ω : Ω), recoil χ₀ (u ω ∘ numbering {0}) ∂P ≤ 5 / 4 * p
  --> field : IsChargeField P (fun ω => survival (numbering {0}) χ₀ A (u ω)) u B U
  --> neutral : ∫ (ω : Ω), survival (numbering {0}) χ₀ A (u ω) 0 ∂P = filling a e
  --> leash : ∀ o ∈ A, ∀ (v w : Site 2 → Point 2), χ₀ o (v ∘ numbering {0}) ≠ 0 → χ₀ o (w ∘ numbering {0}) ≠ 0 → ‖v 0‖ ≤ U
  obtain ⟨χ, hχ, same⟩ := hχ₀.exists_widen (Finset.singleton_subset_iff.2 zero)
  --> χ : O → Config 2 #W → ℝ;  hχ : IsMeasurement χ
  --> same : ∀ (v : Site 2 → Point 2), recoil χ (v ∘ numbering W) = recoil χ₀ (v ∘ numbering {0}) ∧ ∀ (o : O), χ o (v ∘ numbering W) = χ₀ o (v ∘ numbering {0})
  obtain ⟨c, l, tests, le⟩ := tests
  --> c l : (Site 2 → Point 2) → ℝ;  tests : Enforces W Q c l
  --> le : ∀ (v : Site 2 → Point 2), c v + price * l v ≤ f v
  have ⟨O', _, η, A', hη, hc, hl, hQ⟩ := tests
  --> O' : Type;  w✝ : Fintype O';  η : O' → Config 2 #W → ℝ;  A' : Set O';  hη : IsMeasurement η
  --> hc : ∀ (v : Site 2 → Point 2), recoil η (v ∘ numbering W) ≤ c v
  --> hl : ∀ (v : Site 2 → Point 2), 1 - chance η A' (v ∘ numbering W) ≤ l v
  --> hQ : ∀ o ∈ A', ∀ (v w : Site 2 → Point 2), η o (v ∘ numbering W) ≠ 0 → η o (w ∘ numbering W) ≠ 0 → Q v w
  have detector : IsDetector a spin (numbering W) (fun (o : O × O') x => η o.2 x * χ o.1 x)
      (A ×ˢ univ \ univ ×ˢ A'ᶜ) := by
    refine ⟨hχ.andThen fun _ => hη, numbering_injective W, (range_numbering W).ge zero,
      separates.imp fun v w ⟨o, ho, hv, hw⟩ => ?_⟩
    --> v w : Site 2 → Point 2
    --> x✝ : ∃ o ∈ A ×ˢ univ \ univ ×ˢ A'ᶜ, η o.2 (v ∘ numbering W) * χ o.1 (v ∘ numbering W) ≠ 0 ∧ η o.2 (w ∘ numbering W) * χ o.1 (w ∘ numbering W) ≠ 0
    --> o : O × O';  ho : o ∈ A ×ˢ univ \ univ ×ˢ A'ᶜ
    --> hv : η o.2 (v ∘ numbering W) * χ o.1 (v ∘ numbering W) ≠ 0
    --> hw : η o.2 (w ∘ numbering W) * χ o.1 (w ∘ numbering W) ≠ 0  ⊢ ‖v 0‖ ≤ U ∧ ‖w 0‖ ≤ U ∧ Q v w
    simp only [mul_ne_zero_iff, same] at hv hw
    --> hv : η o.2 (v ∘ numbering W) ≠ 0 ∧ χ₀ o.1 (v ∘ numbering {0}) ≠ 0
    --> hw : η o.2 (w ∘ numbering W) ≠ 0 ∧ χ₀ o.1 (w ∘ numbering {0}) ≠ 0
    exact ⟨leash _ ho.1.1 v w hv.2 hw.2, leash _ ho.1.1 w v hw.2 hv.2,
      hQ _ (by simpa using ho.2) v w hv.1 hw.1⟩
  -- So the charges depend only on the leash.
  have kept : survival (numbering {0}) χ₀ A =
      survival (numbering W) (fun (o : O × O') x => η o.2 x * χ o.1 x) (A ×ˢ univ) := by
    ext v i
    --> v : Site 2 → Point 2;  i : Site 2
    --> ⊢ survival (numbering {0}) χ₀ A v i = survival (numbering W) (fun o x => η o.2 x * χ o.1 x) (A ×ˢ univ) v i
    rw [survival, survival, chance_prod, ← compl_empty, hη.chance_compl, chance_empty, sub_zero,
      mul_one]
    --> ⊢ (chance χ₀ A fun k => v (i + numbering {0} k)) = chance χ A fun k => v (i + numbering W k)
    exact Finset.sum_congr rfl fun o _ => congr($((same fun j => v (i + j)).2 o) ^ 2 * _).symm
  rw [kept] at field neutral
  --> neutral : ∫ (ω : Ω), survival (numbering W) (fun o x => η o.2 x * χ o.1 x) (A ×ˢ univ) (u ω) 0 ∂P = filling a e
  --> field : IsChargeField P (fun ω => survival (numbering W) (fun o x => η o.2 x * χ o.1 x) (A ×ˢ univ) (u ω)) u B U
  obtain ⟨Φ, cavity, cont, energy⟩ := field.siteEnergy_le le_rfl neutral hV
  --> Φ : Point 2 → ℝ;  cavity : IsCavityBound a B (2 * U) Φ;  cont : Continuous Φ
  --> energy : siteEnergy a P (fun ω => survival (numbering W) (fun o x => η o.2 x * χ o.1 x) (A ×ˢ univ) (u ω)) u B Φ ≤ V
  have meas (W) : Measurable (u · ∘ numbering W) := by have := h.measurable; /-> this : Measurable u -/ fun_prop
  -- The recoils add up, and a failed test pays the price.
  have total := (MeanLe.mk (hχ₀.bddCont_recoil.integrable (meas _)) kicks).add mean
  --> total : MeanLe P (fun ω => recoil χ₀ (u ω ∘ numbering {0}) + f (u ω)) (5 / 4 * p + cost)
  have tolls := integral_mono
    ((detector.bddCont_toll (univ ×ˢ A'ᶜ) (37.5 * (cellVolume e)⁻¹)).integrable (meas W)) total.1
    fun ω => by
      --> ω : Ω
      --> ⊢ toll (fun o x => η o.2 x * χ o.1 x) (univ ×ˢ A'ᶜ) (37.5 * (cellVolume e)⁻¹) (u ω ∘ numbering W) ≤ recoil χ₀ (u ω ∘ numbering {0}) + f (u ω)
      simp only [toll, hχ.recoil_prod hη, chance_prod, ← compl_empty, hχ.chance_compl,
        hη.chance_compl, chance_empty, (same _).1]
      --> ⊢ recoil χ₀ (u ω ∘ numbering {0}) + recoil η (u ω ∘ numbering W) + 37.5 * (cellVolume e)⁻¹ * ((1 - 0) * (1 - chance η A' (u ω ∘ numbering W))) ≤ …
      linear_combination le (u ω) + hc (u ω) + 37.5 / cellVolume e * hl (u ω) +
        mul_le_mul_of_nonneg_right enough (tests.nonneg (u ω)).2
  --> tolls : ∫ (x : Ω), toll (fun o x => η o.2 x * χ o.1 x) (univ ×ˢ A'ᶜ) (37.5 * (cellVolume e)⁻¹) (u x ∘ numbering W) ∂P ≤ ∫ (x : Ω), recoil χ₀ (u x ∘ numbering {0}) + f (u x) ∂P
  exact h.energyBelow (by simp) ha
    ((div_lt_one he).1 (denser.trans_le (sub_le_self _ (measureReal_nonneg.trans rare))))
    detector (fun n _ _ => loosens_flat (inv_pos.2 he) (isCompact_container e n) _) field
    neutral cavity cont (by linarith [total.2])

end Jellium.Crystal

end Crystal.LooseBound

section Crystal.Box

/-! # Boxes of sites

A certificate names the sites of a box by natural numbers, whose digits are their coordinates. This
numbering is additive, up to the number of the origin. -/

namespace Jellium.Crystal

variable {d m n : ℕ} {i j k : Site d}

/-- The sites with coordinates from `-m` to `m`. -/
noncomputable def box (d m : ℕ) : Finset (Site d) := Fintype.piFinset fun _ => .Icc (-m) m

theorem mem_box : i ∈ box d m ↔ ∀ k, |i k| ≤ m := by simp [box, abs_le]

/-- The site of the box that has the number `n`. -/
def boxSite (d m n : ℕ) : Site d := fun k => (n / (2 * m + 1) ^ k.val % (2 * m + 1) : ℕ) - m

/-- The number of a site of the box. -/
def boxIndex (m : ℕ) (i : Site d) : ℕ := (∑ k, (i k + m) * (2 * m + 1) ^ k.val).toNat

theorem boxSite_mem (d m n : ℕ) : boxSite d m n ∈ box d m := mem_box.2 fun k => by
  --> ⊢ |boxSite d m n k| ≤ ↑m
  have := Nat.mod_lt (n / (2 * m + 1) ^ k.val) (by omega : 0 < 2 * m + 1)
  --> this : n / (2 * m + 1) ^ ↑k % (2 * m + 1) < 2 * m + 1
  rw [boxSite, abs_le]
  --> ⊢ -↑m ≤ ↑(n / (2 * m + 1) ^ ↑k % (2 * m + 1)) - ↑m ∧ ↑(n / (2 * m + 1) ^ ↑k % (2 * m + 1)) - ↑m ≤ ↑m
  omega

theorem boxIndex_boxSite (h : n < (2 * m + 1) ^ d) : boxIndex m (boxSite d m n) = n := by
  simp only [boxIndex, boxSite, sub_add_cancel]
  --> ⊢ (∑ x, ↑(n / (2 * m + 1) ^ ↑x % (2 * m + 1)) * (2 * ↑m + 1) ^ ↑x).toNat = n
  norm_cast
  --> ⊢ ∑ x, n / (2 * m + 1) ^ ↑x % (2 * m + 1) * (2 * m + 1) ^ ↑x = n
  exact congrArg Fin.val (finFunctionFinEquiv.apply_symm_apply ⟨n, h⟩)

theorem injOn_boxSite : Set.InjOn (boxSite d m) (Finset.range ((2 * m + 1) ^ d)) :=
  Set.LeftInvOn.injOn (f₁' := boxIndex m) fun _ h => boxIndex_boxSite (Finset.mem_range.1 h)

theorem image_boxSite : (Finset.range ((2 * m + 1) ^ d)).image (boxSite d m) = box d m := by
  refine Finset.eq_of_subset_of_card_le (Finset.image_subset_iff.2 fun _ _ => boxSite_mem ..) ?_
  --> ⊢ (box d m).card ≤ (Finset.image (boxSite d m) (Finset.range ((2 * m + 1) ^ d))).card
  rw [Finset.card_image_of_injOn injOn_boxSite, Finset.card_range, box, Fintype.card_piFinset_const,
    Int.card_Icc]
  --> ⊢ (↑m + 1 - -↑m).toNat ^ d ≤ (2 * m + 1) ^ d
  exact Nat.pow_le_pow_left (by omega) d

theorem sum_box (f : Site d → ℝ) :
    ∑ i ∈ box d m, f i = ∑ n ∈ .range ((2 * m + 1) ^ d), f (boxSite d m n) := by
  rw [← image_boxSite, Finset.sum_image injOn_boxSite]

theorem boxSite_boxIndex (h : i ∈ box d m) :
    boxIndex m i < (2 * m + 1) ^ d ∧ boxSite d m (boxIndex m i) = i := by
  obtain ⟨n, hn, rfl⟩ := Finset.mem_image.1 (image_boxSite.ge h)
  --> n : ℕ;  hn : n ∈ Finset.range ((2 * m + 1) ^ d);  h : boxSite d m n ∈ box d m
  --> ⊢ boxIndex m (boxSite d m n) < (2 * m + 1) ^ d ∧ boxSite d m (boxIndex m (boxSite d m n)) = boxSite d m n
  simpa [boxIndex_boxSite (Finset.mem_range.1 hn)] using hn

theorem boxIndex_zero : boxIndex m (0 : Site d) = (2 * m + 1) ^ d / 2 := by
  simp only [boxIndex, Pi.zero_apply, zero_add]
  --> ⊢ (∑ x, ↑m * (2 * ↑m + 1) ^ ↑x).toNat = (2 * m + 1) ^ d / 2
  norm_cast
  --> ⊢ ∑ x, m * (2 * m + 1) ^ ↑x = (2 * m + 1) ^ d / 2
  rw [← geom_sum_mul_add, Finset.sum_range, ← Finset.mul_sum, mul_comm _ (2 * m), mul_assoc]
  --> ⊢ m * ∑ i, (2 * m + 1) ^ ↑i = (2 * (m * ∑ i, (2 * m + 1) ^ ↑i) + 1) / 2
  omega

/-- The number of a site of the box, minus that of the origin. -/
def boxHeight (m : ℕ) : Site d →+ ℤ :=
  .mk' (fun i => ∑ k, i k * (2 * m + 1) ^ k.val) (by simp [add_mul, Finset.sum_add_distrib])

theorem boxIndex_eq (hi : i ∈ box d m) :
    boxIndex m i = boxHeight m i + boxIndex m (0 : Site d) := by
  have cast {i} (hi : i ∈ box d m) : boxIndex m i = ∑ k, (i k + m) * (2 * m + 1) ^ k.val :=
    Int.toNat_of_nonneg <| Finset.sum_nonneg fun k _ =>
      mul_nonneg (by linarith [(abs_le.1 (mem_box.1 hi k)).1]) (by positivity)
  simp [cast hi, cast (i := 0) (by simp [mem_box]), boxHeight, add_mul, Finset.sum_add_distrib]

theorem boxIndex_add {l : Site d} (hi : i ∈ box d m) (hj : j ∈ box d m) (hk : k ∈ box d m)
    (hl : l ∈ box d m) (h : i + j = k + l) :
    boxIndex m i + boxIndex m j = boxIndex m k + boxIndex m l := by
  apply_fun boxHeight m at h
  --> h : (boxHeight m) (i + j) = (boxHeight m) (k + l)
  rw [map_add, map_add] at h
  --> h : (boxHeight m) i + (boxHeight m) j = (boxHeight m) k + (boxHeight m) l
  linarith [boxIndex_eq hi, boxIndex_eq hj, boxIndex_eq hk, boxIndex_eq hl]

/-- The spin that flips along the edges `k` for which `flip k` is one. -/
def spinPattern (flip : Fin d → ZMod 2) : Site d →+ ZMod 2 :=
  .mk' (fun i => ∑ k, flip k * i k) (by simp [mul_add, Finset.sum_add_distrib])

end Jellium.Crystal

end Crystal.Box

section Crystal.Cavity

/-! # The potential in a cavity of the crystal

Remove the sites within a distance `L` of the origin from a static crystal. Near the origin, the
potential of the other sites and of the whole background is bounded by an even polynomial of degree
four, whose constant term contains the Madelung energy. Its coefficients are finite Ewald sums. We
take the Ewald parameter `β` so small that the whole sum over the reciprocal lattice is negligible.
-/

open MeasureTheory Set Filter Real Topology
open scoped RealInnerProductSpace Finset

namespace Jellium.Crystal

variable {d : ℕ} {a : Fin d → Point d} {B B' : Finset (Site d)} {α β ℓ r W L : ℝ} {R w : Point d}

/-! ## Ewald's formula -/

/-- The integral of the band between `α` and `β`, as a mixture of those of its Gaussians. -/
theorem integral_ewaldShort_sub (hd : 2 ≤ d) (hα : 0 < α) (le : α ≤ β) :
    (∫ x : Point d, ewaldShort α x) - ∫ x : Point d, ewaldShort β x =
      2 / √π * ∫ t in Ioc α β, (√π / t) ^ d := by
  have hβ := hα.trans_le le
  --> hβ : 0 < β
  have (t : ℝ) : (√π / t) ^ d = √π ^ d * t ^ (-d : ℤ) := by simp [div_eq_mul_inv, mul_pow]
  simp only [this, integral_ewaldShort hd hα, integral_ewaldShort hd hβ]
  --> ⊢ 2 / ↑(d - 1) * (√π / α) ^ (d - 1) - 2 / ↑(d - 1) * (√π / β) ^ (d - 1) = 2 / √π * ∫ (t : ℝ) in Ioc α β, √π ^ d * t ^ (-↑d)
  rw [integral_const_mul, ← intervalIntegral.integral_of_le le,
    integral_zpow (.inr ⟨by omega, notMem_uIcc_of_lt hα hβ⟩)]
  --> ⊢ … = 2 / √π * (√π ^ d * ((β ^ (-↑d + 1) - α ^ (-↑d + 1)) / (↑(-↑d) + 1)))
  obtain ⟨m, rfl⟩ : ∃ m, d = m + 1 := ⟨d - 1, by omega⟩
  --> ⊢ 2 / ↑(m + 1 - 1) * (√π / α) ^ (m + 1 - 1) - 2 / ↑(m + 1 - 1) * (√π / β) ^ (m + 1 - 1) = 2 / √π * (√π ^ (m + 1) * ((β ^ (-↑(m + 1) + 1) - α ^ (-↑(m + 1) + 1)) / (↑(-↑(m + 1)) + 1)))
  simp [div_pow, pow_succ, field]
  --> ⊢ (β ^ m - α ^ m) / ↑m = -((α ^ m - β ^ m) / ↑m)
  ring

/-- The lattice sum of a band of wide Gaussians is at most its integral, plus the aliasing. -/
theorem sum_coulombBand_le (hd : 2 ≤ d) (ha : 0 < cellVolume a) (hℓ : ∀ k, ‖a k‖ ≤ ℓ) (pos : 0 < ℓ)
    (hα : α ∈ Ioc 0 β) (hβ : β * ℓ ≤ π) (S : Finset (Site d)) (w : Point d) :
    ∑ i ∈ S, coulombBand (Ioc α β) (sitePos a i + w) ≤ ((∫ x : Point d, ewaldShort α x) -
      (∫ x : Point d, ewaldShort β x) + 2 / √π * (β * aliasing d ℓ β)) /
      cellVolume a := by
  have power : IntegrableOn (fun t => (√π / t) ^ d) (Ioc α β) :=
    ((continuousOn_const.div continuousOn_id fun t ht => (hα.1.trans_le ht.1).ne').pow d)
      |>.integrableOn_Icc.mono_set Ioc_subset_Icc_self
  have : 0 ≤ aliasing d ℓ β := by unfold aliasing; /-> ⊢ 0 ≤ (5 * ℓ / √π) ^ d * ↑d.factorial * rexp (π / (β * ℓ) - (π / (β * ℓ)) ^ 2) -/ positivity
  rw [integral_ewaldShort_sub hd hα.1 hα.2, ← mul_add, mul_div_assoc]
  --> ⊢ … ≤ 2 / √π * (((∫ (t : ℝ) in Ioc α β, (√π / t) ^ d) + β * aliasing d ℓ β) / cellVolume a)
  simp only [coulombBand, ← Finset.mul_sum]
  --> ⊢ 2 / √π * ∑ i ∈ S, ∫ (t : ℝ) in Ioc α β, rexp (-t ^ 2 * ‖(sitePos a) i + w‖ ^ 2) ≤ …
  grw [← integral_finsetSum _ fun _ _ => Continuous.integrableOn_Ioc (by fun_prop),
    setIntegral_mono_on (Continuous.integrableOn_Ioc (by fun_prop))
      ((Integrable.fun_add power (integrable_const _)).div_const _) measurableSet_Ioc
      fun t ht => sum_gaussian_le_aliasing ha hℓ pos ⟨hα.1.trans ht.1, ht.2⟩ hβ S w,
    integral_div, integral_add power (integrable_const _), setIntegral_const, smul_eq_mul,
    volume_real_Ioc_of_le hα.2, sub_le_self β hα.1.le]

/-- Beyond the distance `r`, the short-range part is a tiny multiple of a wide Gaussian. -/
theorem ewaldShort_le_gaussian (hβ : 0 ≤ β) (hr : 0 < r) (far : r ≤ ‖R‖) :
    ewaldShort β R ≤ 4 / r * exp (-(7 / 8 * (β * r) ^ 2)) * exp (-(β / 4) ^ 2 * ‖R‖ ^ 2) := by
  have int := ((integrable_exp_neg_mul_sq (b := (r / 4) ^ 2) (by positivity)).mul_const
    (exp (-(7 / 8 * (β * r) ^ 2)))).mul_const (exp (-(β / 4) ^ 2 * ‖R‖ ^ 2))
  --> int : Integrable (fun x => rexp (-(r / 4) ^ 2 * x ^ 2) * rexp (-(7 / 8 * (β * r) ^ 2)) * rexp (-(β / 4) ^ 2 * ‖R‖ ^ 2)) volume
  grw [ewaldShort, coulombBand, integral_mono_of_nonneg (.of_forall fun _ => exp_nonneg _)
    int.integrableOn (ae_restrict_of_forall_mem measurableSet_Ioi fun t (ht : β < t) => ?_),
    setIntegral_mono_set int.integrableOn (.of_forall fun _ => by positivity)
      (Ioi_subset_Ioi hβ).eventuallySubset]
  --> ⊢ 2 / √π * ∫ (x : ℝ) in Ioi 0, rexp (-(r / 4) ^ 2 * x ^ 2) * rexp (-(7 / 8 * (β * r) ^ 2)) * rexp (-(β / 4) ^ 2 * ‖R‖ ^ 2) ≤ …
  · rw [integral_mul_const, integral_mul_const, integral_gaussian_Ioi, sqrt_div pi_pos.le,
      sqrt_sq (by positivity)]
    --> ⊢ 2 / √π * (√π / (r / 4) / 2 * rexp (-(7 / 8 * (β * r) ^ 2)) * rexp (-(β / 4) ^ 2 * ‖R‖ ^ 2)) ≤ …
    exact le_of_eq (by field_simp)
  --> t : ℝ;  ht : β < t
  --> ⊢ (fun x => rexp (-x ^ 2 * ‖R‖ ^ 2)) t ≤ (fun x => rexp (-(r / 4) ^ 2 * x ^ 2) * rexp (-(7 / 8 * (β * r) ^ 2)) * rexp (-(β / 4) ^ 2 * ‖R‖ ^ 2)) t
  · have h₁ : β ^ 2 ≤ t ^ 2 := by gcongr
    have h₂ : r ^ 2 ≤ ‖R‖ ^ 2 := by gcongr
    simp only [← exp_add, exp_le_exp]
    --> ⊢ -t ^ 2 * ‖R‖ ^ 2 ≤ -(r / 4) ^ 2 * t ^ 2 + -(7 / 8 * (β * r) ^ 2) + -(β / 4) ^ 2 * ‖R‖ ^ 2
    linear_combination (t ^ 2 / 16 + 7 / 8 * β ^ 2) * h₂ + 15 / 16 * ‖R‖ ^ 2 * h₁

theorem ewaldLong_eq_add (hα : α ∈ Ioc 0 β) (R : Point d) :
    ewaldLong β R = ewaldLong α R + coulombBand (Ioc α β) R := by
  simp only [coulombBand]
  --> ⊢ 2 / √π * ∫ (t : ℝ) in Ioc 0 β, rexp (-t ^ 2 * ‖R‖ ^ 2) = (2 / √π * ∫ (t : ℝ) in Ioc 0 α, rexp (-t ^ 2 * ‖R‖ ^ 2)) + 2 / √π * ∫ (t : ℝ) in Ioc α β, rexp (-t ^ 2 * ‖R‖ ^ 2)
  rw [← mul_add, ← Ioc_union_Ioc_eq_Ioc hα.1.le hα.2,
    setIntegral_union (Ioc_disjoint_Ioc_of_le le_rfl) measurableSet_Ioc] <;>
  exact Continuous.integrableOn_Ioc (by fun_prop)

/-- The background's term in Ewald's formula, with bounds on the terms of the reciprocal lattice
and on those of the sites beyond `r`. It is to be divided by the volume of a cell. -/
noncomputable def ewaldRest (d : ℕ) (ℓ β r : ℝ) : ℝ :=
  2 / √π * (β * aliasing d ℓ β) +
    4 / r * exp (-(7 / 8 * (β * r) ^ 2)) * ((√π / (β / 4)) ^ d + aliasing d ℓ β) -
    2 / (d - 1 : ℕ) * (√π / β) ^ (d - 1)

/-- **Ewald's formula** for the potential in a cavity `B`, as a sum over a larger set `B'`. -/
theorem isCavityBound_ewald (hd : 2 ≤ d) (ha : 0 < cellVolume a) (hℓ : ∀ k, ‖a k‖ ≤ ℓ) (pos : 0 < ℓ)
    (hβ : 0 < β) (wide : β * ℓ ≤ π) (hr : 0 < r) (sub : B ⊆ B') (hB : ∀ i ∉ B, W < ‖sitePos a i‖)
    (hB' : ∀ i ∉ B', r + W ≤ ‖sitePos a i‖) :
    IsCavityBound a B W fun w => ∑ i ∈ B' \ B, coulombKernel (sitePos a i + w) -
      ∑ i ∈ B', ewaldLong β (sitePos a i + w) + ewaldRest d ℓ β r / cellVolume a := by
  intro ε hε
  --> ε : ℝ;  hε : ε > 0
  --> ⊢ ∀ᶠ (α : ℝ) in 𝓝[>] 0, ∀ (S : Finset (Site d)), Disjoint S B → ∀ (w : Point d), ‖w‖ ≤ W → ∑ i ∈ S, ewaldShort α ((sitePos a) i + w) ≤ (∫ (r : Point d), ewaldShort α r) / cellVolume a + ε + (fun w => …) w
  filter_upwards [Ioc_mem_nhdsGT hβ, nhdsWithin_le_nhds
    (((tendsto_id.const_mul (2 / √π)).const_mul (#B : ℝ)).eventually_le_const (u := ε) (by simpa))]
    with α hα small S hS w hw
  --> α : ℝ;  hα : α ∈ Ioc 0 β;  small : ↑(#B) * (2 / √π * id α) ≤ ε;  S : Finset (Site d)
  --> hS : Disjoint S B;  w : Point d;  hw : ‖w‖ ≤ W  ⊢ … ≤ … + (… + ewaldRest d ℓ β r / cellVolume a)
  have dist (i) : ‖sitePos a i‖ ≤ ‖sitePos a i + w‖ + W := by grw [← hw, ← norm_le_add_norm_add]
  have ne {i} (hi : i ∉ B) : sitePos a i + w ≠ 0 := norm_pos_iff.1 (by linarith [dist i, hB i hi])
  -- Sum the band from `α` to `β` over the cavity too, and take the cavity's part away again.
  have band := sum_coulombBand_le hd ha hℓ pos hα wide (S ∪ B) w
  --> band : ∑ i ∈ S ∪ B, coulombBand (Ioc α β) ((sitePos a) i + w) ≤ (((∫ (x : Point d), ewaldShort α x) - ∫ (x : Point d), ewaldShort β x) + 2 / √π * (β * aliasing d ℓ β)) / cellVolume a
  rw [Finset.sum_union hS, integral_ewaldShort hd hβ] at band
  --> band : ∑ x ∈ S, coulombBand (Ioc α β) ((sitePos a) x + w) + ∑ x ∈ B, coulombBand (Ioc α β) ((sitePos a) x + w) ≤ ((∫ (x : Point d), ewaldShort α x) - 2 / ↑(d - 1) * (√π / β) ^ (d - 1) + 2 / √π * (β * aliasing d ℓ β)) / cellVolume a
  have inner : ∑ i ∈ B, ewaldLong β (sitePos a i + w) ≤
      ε + ∑ i ∈ B, coulombBand (Ioc α β) (sitePos a i + w) := by
    simp only [ewaldLong_eq_add hα]
    --> ⊢ ∑ x ∈ B, (ewaldLong α ((sitePos a) x + w) + coulombBand (Ioc α β) ((sitePos a) x + w)) ≤ …
    grw [ewaldLong_le hα.1.le]
    --> ⊢ ∑ x ∈ B, (2 / √π * α + …) ≤ …
    simpa [Finset.sum_add_distrib] using small
  -- Sum the narrower Gaussians term by term inside `B'`, and bound their tail outside.
  have middle :
      ∑ i ∈ S ∩ B', ewaldShort β (sitePos a i + w) ≤ ∑ i ∈ B' \ B, ewaldShort β (sitePos a i + w) :=
    Finset.sum_le_sum_of_subset_of_nonneg (by grind [Finset.disjoint_left])
      fun _ _ _ => coulombBand_nonneg ..
  have outer := Finset.sum_le_sum (s := S \ B') fun i hi => ewaldShort_le_gaussian hβ.le hr
    (le_of_add_le_add_right ((hB' i (Finset.mem_sdiff.1 hi).2).trans (dist i)))
  --> outer : ∑ i ∈ S \ B', ewaldShort β ((sitePos a) i + w) ≤ ∑ i ∈ S \ B', 4 / r * rexp (-(7 / 8 * (β * r) ^ 2)) * rexp (-(β / 4) ^ 2 * ‖(sitePos a) i + w‖ ^ 2)
  grw [← Finset.mul_sum, sum_gaussian_le_aliasing ha hℓ pos ⟨by positivity, by linarith⟩ wide]
    at outer
  --> outer : … ≤ … * (((√π / (β / 4)) ^ d + aliasing d ℓ β) / cellVolume a)
  rw [Finset.sum_congr rfl fun i hi => ewaldShort_eq_add hα.2 (ne (Finset.disjoint_left.1 hS hi)),
    Finset.sum_congr rfl fun i hi => coulombKernel_eq_ewald hβ.le (ne (Finset.mem_sdiff.1 hi).2),
    Finset.sum_add_distrib, Finset.sum_add_distrib, ← Finset.sum_sdiff sub, ewaldRest]
  linear_combination band + inner + middle + outer -
    S.sum_inter_add_sum_sdiff B' fun i => ewaldShort β (sitePos a i + w)

/-! ## Taylor expansion -/

/-- The potential of two unit charges at `±1`, at distances `m + δ` and `m - δ` from them. -/
theorem two_charges_le {m δ t : ℝ} (hm : 1 ≤ m) (ht : t = m ^ 2 + δ ^ 2 - 1) (near : t < 1) :
    m / (m ^ 2 - δ ^ 2) ≤ 1 + (3 * (m * δ) ^ 2 - t) / 2 + t ^ 2 / (1 - t) := by
  have hx : 0 ≤ m ^ 2 - 1 := by nlinarith
  have gap := sub_pos.2 near
  --> gap : 0 < 1 - t
  have le : 1 - t ≤ m ^ 2 - δ ^ 2 := by linarith
  have hxy := mul_nonneg hx (sq_nonneg δ)
  --> hxy : 0 ≤ (m ^ 2 - 1) * δ ^ 2
  grw [le, div_le_iff₀ (gap.trans_le le), add_mul, div_mul_cancel₀ _ (gap.trans_le le).ne', ht]
  --> ⊢ m ≤ (1 + (3 * (m * δ) ^ 2 - (m ^ 2 + δ ^ 2 - 1)) / 2) * (m ^ 2 - δ ^ 2) + (m ^ 2 + δ ^ 2 - 1) ^ 2
  linarith [sq_nonneg (m - 1), mul_nonneg hx hx, mul_nonneg hxy (gap.le.trans le)]

/-- The multipole expansion of the mean potential of charges at `±R`, with a quartic remainder. -/
theorem coulombKernel_add_sub_le (hw : ‖w‖ ≤ W) (hR : W < ‖R‖) :
    (coulombKernel (R + w) + coulombKernel (R - w)) / 2 ≤ 1 / ‖R‖ - 1 / (2 * ‖R‖ ^ 3) * ‖w‖ ^ 2 +
      3 / (2 * ‖R‖ ^ 5) * ⟪R, w⟫ ^ 2 + 1 / (‖R‖ ^ 3 * (‖R‖ ^ 2 - W ^ 2)) * ‖w‖ ^ 4 := by
  have h₀ := norm_nonneg w
  --> h₀ : 0 ≤ ‖w‖
  have pos : 0 < ‖R‖ := by linarith
  have hp : 0 < ‖R + w‖ := by linarith [norm_le_add_norm_add R w]
  have hq : 0 < ‖R - w‖ := by linarith [norm_sub_norm_le R w]
  have gap : 0 < ‖R‖ ^ 2 - W ^ 2 := by nlinarith
  have gap' : 0 < ‖R‖ ^ 2 - ‖w‖ ^ 2 := by nlinarith
  have plus := norm_add_sq_real R w
  --> plus : ‖R + w‖ ^ 2 = ‖R‖ ^ 2 + 2 * ⟪R, w⟫ + ‖w‖ ^ 2
  have minus := norm_sub_sq_real R w
  --> minus : ‖R - w‖ ^ 2 = ‖R‖ ^ 2 - 2 * ⟪R, w⟫ + ‖w‖ ^ 2
  have triangle : 2 * ‖R‖ ≤ ‖R + w‖ + ‖R - w‖ := by
    simpa [← two_smul ℝ R, norm_smul] using norm_add_le (R + w) (R - w)
  have key := two_charges_le (δ := (‖R + w‖ - ‖R - w‖) / (2 * ‖R‖)) (t := ‖w‖ ^ 2 / ‖R‖ ^ 2)
    ((one_le_div (by positivity)).2 triangle) (by field_simp; /-> ⊢ ‖w‖ ^ 2 * 2 ^ 2 = (‖R + w‖ + ‖R - w‖) ^ 2 + (‖R + w‖ - ‖R - w‖) ^ 2 - ‖R‖ ^ 2 * 2 ^ 2 -/ linarith)
    ((div_lt_one (by positivity)).2 (by linarith))
  --> key : (‖R + w‖ + ‖R - w‖) / (2 * ‖R‖) / (((‖R + w‖ + ‖R - w‖) / (2 * ‖R‖)) ^ 2 - ((‖R + w‖ - ‖R - w‖) / (2 * ‖R‖)) ^ 2) ≤ 1 + (3 * ((‖R + w‖ + ‖R - w‖) / (2 * ‖R‖) * ((‖R + w‖ - ‖R - w‖) / (2 * ‖R‖))) ^ 2 - ‖w‖ ^ 2 / ‖R‖ ^ 2) / 2 + (‖w‖ ^ 2 / ‖R‖ ^ 2) ^ 2 / (1 - ‖w‖ ^ 2 / ‖R‖ ^ 2)
  rw [show ((‖R + w‖ + ‖R - w‖) / (2 * ‖R‖)) ^ 2 - ((‖R + w‖ - ‖R - w‖) / (2 * ‖R‖)) ^ 2 =
    ‖R + w‖ * ‖R - w‖ / ‖R‖ ^ 2 by ring] at key
  --> key : (‖R + w‖ + ‖R - w‖) / (2 * ‖R‖) / (‖R + w‖ * ‖R - w‖ / ‖R‖ ^ 2) ≤ …
  grw [← hw, show ⟪R, w⟫ = (‖R + w‖ ^ 2 - ‖R - w‖ ^ 2) / 4 by linarith]
  --> ⊢ … ≤ … + 3 / (2 * ‖R‖ ^ 5) * ((‖R + w‖ ^ 2 - ‖R - w‖ ^ 2) / 4) ^ 2 + 1 / (‖R‖ ^ 3 * (‖R‖ ^ 2 - ‖w‖ ^ 2)) * ‖w‖ ^ 4
  refine le_of_eq_of_le ?_ ((div_le_div_of_nonneg_right key pos.le).trans_eq ?_)
  --> ⊢ … = (‖R + w‖ + ‖R - w‖) / (2 * ‖R‖) / (‖R + w‖ * ‖R - w‖ / ‖R‖ ^ 2) / ‖R‖
  all_goals
    try unfold coulombKernel
    field_simp
    ring

/-- Up to its sign, the `n`th derivative of `erf (β r) / r` with respect to `r ^ 2`. -/
noncomputable def ewaldMoment (β : ℝ) (n : ℕ) (r : ℝ) : ℝ :=
  2 / √π * β ^ (2 * n + 1) * Numerics.boys n ((β * r) ^ 2)

theorem ewaldMoment_eq (hβ : 0 ≤ β) (n : ℕ) (r : ℝ) :
    ewaldMoment β n r = 2 / √π * ∫ t in Ioc 0 β, t ^ (2 * n) * exp (-t ^ 2 * r ^ 2) := by
  have := intervalIntegral.mul_integral_comp_mul_left (a := 0) (b := 1) (c := β)
    (f := fun t => t ^ (2 * n) * exp (-t ^ 2 * r ^ 2))
  --> this : β * ∫ (x : ℝ) in 0..1, (β * x) ^ (2 * n) * rexp (-(β * x) ^ 2 * r ^ 2) = ∫ (x : ℝ) in β * 0..β * 1, x ^ (2 * n) * rexp (-x ^ 2 * r ^ 2)
  rw [mul_zero, mul_one, intervalIntegral.integral_of_le hβ] at this
  --> this : … = ∫ (x : ℝ) in Ioc 0 β, x ^ (2 * n) * rexp (-x ^ 2 * r ^ 2) ∂volume
  simp only [← this, ewaldMoment, Numerics.boys, ← intervalIntegral.integral_const_mul]
  --> ⊢ ∫ (x : ℝ) in 0..1, 2 / √π * β ^ (2 * n + 1) * (x ^ (2 * n) * rexp (-(β * r) ^ 2 * x ^ 2)) = ∫ (x : ℝ) in 0..1, 2 / √π * (β * ((β * x) ^ (2 * n) * rexp (-(β * x) ^ 2 * r ^ 2)))
  congr 1 with t
  --> t : ℝ
  --> ⊢ 2 / √π * β ^ (2 * n + 1) * (t ^ (2 * n) * rexp (-(β * r) ^ 2 * t ^ 2)) = 2 / √π * (β * ((β * t) ^ (2 * n) * rexp (-(β * t) ^ 2 * r ^ 2)))
  ring_nf

theorem cubic_le_exp_neg {x : ℝ} (hx : 0 ≤ x) : 1 - x + x ^ 2 / 2 - x * x ^ 2 / 4 ≤ exp (-x) := by
  obtain small | large := lt_or_ge x 2
  --> small : x < 2
  · grw [exp_neg, exp_le_two_add_div_two_sub hx small, inv_div, le_div_iff₀ (by positivity)]
    --> ⊢ (1 - x + x ^ 2 / 2 - x * x ^ 2 / 4) * (2 + x) ≤ 2 - x
    linarith [pow_nonneg hx 4]
  --> large : 2 ≤ x
  · nlinarith [exp_pos (-x), sq_nonneg x]

theorem le_exp_mul_cosh {x y z : ℝ} (hx : 0 ≤ x) (h : x ≤ z) :
    1 - x + x ^ 2 / 2 - z * x ^ 2 / 4 + (-x + 1) * (y ^ 2 / 2) ≤ exp (-x) * cosh y := by
  have : 1 + y ^ 2 / 2 ≤ cosh y := by
    simpa [Finset.sum_range_succ] using sum_le_hasSum (.range 2)
      (fun n _ => by rw [pow_mul]; positivity) (hasSum_cosh y)
  grw [← this, ← h, cubic_le_exp_neg hx, add_one_le_exp, mul_one_add]

/-- The multipole expansion of the long-range part, as a lower bound. -/
theorem le_ewaldLong_add_sub (hβ : 0 ≤ β) (R : Point d) (hw : ‖w‖ ≤ W) :
    ewaldMoment β 0 ‖R‖ - ewaldMoment β 1 ‖R‖ * ‖w‖ ^ 2 + 2 * ewaldMoment β 2 ‖R‖ * ⟪R, w⟫ ^ 2 +
      (ewaldMoment β 2 ‖R‖ / 2 - W ^ 2 / 4 * ewaldMoment β 3 ‖R‖) * ‖w‖ ^ 4 -
      2 * ewaldMoment β 3 ‖R‖ * ⟪R, w⟫ ^ 2 * ‖w‖ ^ 2 ≤
      (ewaldLong β (R + w) + ewaldLong β (R - w)) / 2 := by
  have int {f : ℝ → ℝ} (hf : Continuous f) : Integrable f (volume.restrict (Ioc 0 β)) :=
    hf.integrableOn_Ioc
  simp (disch := exact int (by fun_prop)) only [ewaldMoment_eq hβ, coulombBand,
    ← integral_const_mul, ← integral_mul_const, ← integral_add, ← integral_sub, ← integral_div]
  refine integral_mono (int (by fun_prop)) (int (by fun_prop)) fun t => ?_
  --> t : ℝ  ⊢ (long)
  have key := le_exp_mul_cosh (x := t ^ 2 * ‖w‖ ^ 2) (y := 2 * t ^ 2 * ⟪R, w⟫)
    (z := t ^ 2 * W ^ 2) (by positivity) (by gcongr)
  --> key : 1 - t ^ 2 * ‖w‖ ^ 2 + (t ^ 2 * ‖w‖ ^ 2) ^ 2 / 2 - t ^ 2 * W ^ 2 * (t ^ 2 * ‖w‖ ^ 2) ^ 2 / 4 + (-(t ^ 2 * ‖w‖ ^ 2) + 1) * ((2 * t ^ 2 * ⟪R, w⟫) ^ 2 / 2) ≤ rexp (-(t ^ 2 * ‖w‖ ^ 2)) * cosh (2 * t ^ 2 * ⟪R, w⟫)
  --> ⊢ (long)
  refine le_of_eq_of_le (by ring) ((mul_le_mul_of_nonneg_left key
    (by positivity : 0 ≤ 2 / √π * exp (-t ^ 2 * ‖R‖ ^ 2))).trans_eq ?_)
  --> ⊢ 2 / √π * rexp (-t ^ 2 * ‖R‖ ^ 2) * (rexp (-(t ^ 2 * ‖w‖ ^ 2)) * cosh (2 * t ^ 2 * ⟪R, w⟫)) = (2 / √π * rexp (-t ^ 2 * ‖R + w‖ ^ 2) + 2 / √π * rexp (-t ^ 2 * ‖R - w‖ ^ 2)) / 2
  simp only [norm_add_sq_real, norm_sub_sq_real, cosh_eq]
  --> ⊢ 2 / √π * rexp (-t ^ 2 * ‖R‖ ^ 2) * (rexp (-(t ^ 2 * ‖w‖ ^ 2)) * ((rexp (2 * t ^ 2 * ⟪R, w⟫) + rexp (-(2 * t ^ 2 * ⟪R, w⟫))) / 2)) = (2 / √π * rexp (-t ^ 2 * (‖R‖ ^ 2 + 2 * ⟪R, w⟫ + ‖w‖ ^ 2)) + 2 / √π * rexp (-t ^ 2 * (‖R‖ ^ 2 - 2 * ⟪R, w⟫ + ‖w‖ ^ 2))) / 2
  simp only [sub_eq_add_neg, mul_add, exp_add]
  --> ⊢ … = (2 / √π * (rexp (-t ^ 2 * ‖R‖ ^ 2) * rexp (-t ^ 2 * (2 * ⟪R, w⟫)) * rexp (-t ^ 2 * ‖w‖ ^ 2)) + 2 / √π * (rexp (-t ^ 2 * ‖R‖ ^ 2) * rexp (-t ^ 2 * -(2 * ⟪R, w⟫)) * rexp (-t ^ 2 * ‖w‖ ^ 2))) / 2
  ring_nf

/-- The coefficients of `1`, `‖w‖²`, `⟪R, w⟫²`, `‖w‖⁴` and `⟪R, w⟫² ‖w‖²` in a bound on the term of
Ewald's formula for a site `R` at the distance `r`, in a cavity of radius `L`. -/
noncomputable def cavityCoeff (β W L r : ℝ) : ℕ → ℝ
  | 0 => (if r ≤ L then 0 else 1 / r) - ewaldMoment β 0 r
  | 1 => ewaldMoment β 1 r - if r ≤ L then 0 else 1 / (2 * r ^ 3)
  | 2 => (if r ≤ L then 0 else 3 / (2 * r ^ 5)) - 2 * ewaldMoment β 2 r
  | 3 => (if r ≤ L then 0 else 1 / (r ^ 3 * (r ^ 2 - W ^ 2))) - ewaldMoment β 2 r / 2 +
    W ^ 2 / 4 * ewaldMoment β 3 r
  | _ => 2 * ewaldMoment β 3 r

theorem IsCavityBound.mono {Φ Ψ : Point d → ℝ} (h : IsCavityBound a B W Φ)
    (le : ∀ w, ‖w‖ ≤ W → Φ w ≤ Ψ w) : IsCavityBound a B W Ψ :=
  fun ε hε => (h ε hε).mono fun _ h S hS w hw => by grw [h S hS w hw, le w hw]

/-- The potential in a round cavity is bounded by a polynomial. -/
theorem isCavityBound_polynomial (hd : 2 ≤ d) (ha : 0 < cellVolume a) (hℓ : ∀ k, ‖a k‖ ≤ ℓ)
    (pos : 0 < ℓ) (hβ : 0 < β) (wide : β * ℓ ≤ π) (hr : 0 < r) (hW : W ≤ L) (hL : L < r + W)
    (hB : ∀ i, i ∈ B ↔ ‖sitePos a i‖ ≤ L) (hB' : ∀ i ∉ B', r + W ≤ ‖sitePos a i‖)
    (symm : ∀ i, i ∈ B' ↔ -i ∈ B') : IsCavityBound a B W fun w =>
      letI c (i : Site d) := cavityCoeff β W L ‖sitePos a i‖
      ∑ i ∈ B', (c i 0 + c i 1 * ‖w‖ ^ 2 + c i 2 * ⟪sitePos a i, w⟫ ^ 2 + c i 3 * ‖w‖ ^ 4 +
        c i 4 * ⟪sitePos a i, w⟫ ^ 2 * ‖w‖ ^ 2) + ewaldRest d ℓ β r / cellVolume a := by
  refine (isCavityBound_ewald hd ha hℓ pos hβ wide hr
    (fun i hi => by_contra fun out => by linarith [(hB i).1 hi, hB' i out])
    (fun i hi => hW.trans_lt (not_le.1 (mt (hB i).2 hi))) hB').mono
    fun w hw => add_le_add ?_ le_rfl
  -- Pair each site with the opposite one, so that the odd terms cancel.
  --> w : Point d;  hw : ‖w‖ ≤ W
  --> ⊢ ∑ i ∈ B' \ B, coulombKernel ((sitePos a) i + w) - ∑ i ∈ B', ewaldLong β ((sitePos a) i + w) ≤ …
  have even (f : Site d → ℝ) : ∑ i ∈ B', f i = ∑ i ∈ B', (f i + f (-i)) / 2 := by
    rw [← Finset.sum_div, Finset.sum_add_distrib,
      Finset.sum_equiv (.neg _) (f := (f <| -·)) (g := f) symm fun _ _ => rfl, add_self_div_two]
  rw [Finset.sdiff_eq_filter, Finset.sum_filter, ← Finset.sum_sub_distrib, even]
  --> ⊢ ∑ i ∈ B', ((if i ∉ B then coulombKernel ((sitePos a) i + w) else 0) - ewaldLong β ((sitePos a) i + w) + ((if -i ∉ B then coulombKernel ((sitePos a) (-i) + w) else 0) - ewaldLong β ((sitePos a) (-i) + w))) / 2 ≤ …
  refine Finset.sum_le_sum fun i _ => ?_
  --> i : Site d;  x✝ : i ∈ B'  ⊢ (long)
  have long := le_ewaldLong_add_sub hβ.le (sitePos a i) hw
  --> long : ewaldMoment β 0 ‖(sitePos a) i‖ - ewaldMoment β 1 ‖(sitePos a) i‖ * ‖w‖ ^ 2 + 2 * ewaldMoment β 2 ‖(sitePos a) i‖ * ⟪(sitePos a) i, w⟫ ^ 2 + (ewaldMoment β 2 ‖(sitePos a) i‖ / 2 - W ^ 2 / 4 * ewaldMoment β 3 ‖(sitePos a) i‖) * ‖w‖ ^ 4 - 2 * ewaldMoment β 3 ‖(sitePos a) i‖ * ⟪(sitePos a) i, w⟫ ^ 2 * ‖w‖ ^ 2 ≤ (ewaldLong β ((sitePos a) i + w) + ewaldLong β ((sitePos a) i - w)) / 2
  --> ⊢ (long)
  simp only [hB, map_neg, norm_neg, neg_add_eq_sub, ← neg_sub _ w, coulombKernel_neg, cavityCoeff,
    (hasSpectrum_coulombBand le_rfl β).even]
  split_ifs with near
  --> near : ‖(sitePos a) i‖ ≤ L  ⊢ (long)
  · linarith
  --> near : ¬‖(sitePos a) i‖ ≤ L  ⊢ (long)
  · linarith [coulombKernel_add_sub_le hw (hW.trans_lt (not_le.1 near))]

end Jellium.Crystal

end Crystal.Cavity

section Crystal.Corners

/-! # Excluding exchanges at their lowest step

An exchange moves particles around cycles. So a linear function of their positions before it equals
another one after it, and two linear tests can contradict each other. There are infinitely many
cycles, but each has a lowest step, where it must turn back. A few tests serve for all such
corners. -/

namespace Jellium.Crystal

variable {d : ℕ} {a : Fin d → Point d} {spin : Site d → ZMod 2} {v w : Site d → Point d}
  {Q : (Site d → Point d) → (Site d → Point d) → Prop} {p : ℕ → Site d}

variable (a spin Q v w p) in
/-- As the displacements change from `v` to `w`, the particle of each site `p k` takes the place of
the next one's. They satisfy `Q` as seen from each of those sites. -/
structure IsWalk : Prop where
  ne (k : ℕ) : p (k + 1) ≠ p k
  spin_eq (k : ℕ) : spin (p (k + 1)) = spin (p k)
  step_eq (k : ℕ) : sitePos a (p (k + 1) - p k) = w (p k) - v (p (k + 1))
  passes (k : ℕ) : Q (fun i => v (p k + i)) fun i => w (p k + i)

theorem IsWalk.drop (h : IsWalk a spin v w Q p) (n : ℕ) : IsWalk a spin v w Q fun k => p (n + k) :=
  ⟨fun k => h.ne (n + k), fun k => h.spin_eq (n + k), fun k => h.step_eq (n + k),
    fun k => h.passes (n + k)⟩

/-- If two particles swap, then their bond is reversed. -/
theorem IsWalk.bond_add (h : IsWalk a spin v w Q p) (back : p 2 = p 0) {k : ℕ} (hk : k < 2) :
    (bond a (p (k + 1) - p k) fun i => v (p k + i)) +
      (bond a (p (k + 1) - p k) fun i => w (p k + i)) = 0 := by
  have home : sitePos a (p k - p (k + 1)) = w (p (k + 1)) - v (p k) := by
    interval_cases k
    --> hk : 0 < 2  ⊢ (sitePos a) (p 0 - p (0 + 1)) = w (p (0 + 1)) - v (p 0)
    exacts [back ▸ h.step_eq 1, back ▸ h.step_eq 0]
  linear_combination (norm := (simp only [bond, map_sub, add_sub_cancel, add_zero]; /-> ⊢ (sitePos a) (p (k + 1)) - (sitePos a) (p k) + (v (p (k + 1)) - v (p k)) + ((sitePos a) (p (k + 1)) - (sitePos a) (p k) + (w (p (k + 1)) - w (p k))) + (w (p k) - v (p (k + 1)) + ((sitePos a) (p k) - (sitePos a) (p (k + 1)))) - (0 + ((sitePos a) (p (k + 1)) - (sitePos a) (p k) + (w (p (k + 1)) - v (p k)))) = 0 -/ abel))
    h.step_eq k - home

/-- A condition `Q` excludes all exchanges if it excludes all corners. -/
theorem separates_of_corners (height : Site d → ℝ) (h : ∀ v w p, IsWalk a spin v w Q p →
    height (p 2) ≤ height (p 0) → ¬height (p 1) ≤ height (p 3)) : Separates a spin Q := by
  refine fun v w σ passes hσ => Equiv.ext fun i => by_contra fun hi => ?_
  --> v w : Site d → Point d;  σ : Equiv.Perm (Site d)
  --> passes : ∀ (j : Site d), σ j ≠ j → Q (fun i => v (j + i)) fun i => w (j + i)
  --> hσ : IsExchange spin (fun i => (sitePos a) i + v i) (fun i => (sitePos a) i + w i) σ;  i : Site d
  --> hi : ¬σ i = 1 i  ⊢ False
  obtain ⟨o, moved, lowest⟩ :=
    Set.exists_min_image _ (fun j => height (σ j) + height (σ (σ j))) hσ.finite ⟨i, hi⟩
  --> o : Site d;  moved : o ∈ {i | σ i ≠ i}
  --> lowest : ∀ b ∈ {i | σ i ≠ i}, height (σ o) + height (σ (σ o)) ≤ height (σ b) + height (σ (σ b))
  have ne (k : ℕ) : σ (k.repeat σ o) ≠ k.repeat σ o := k.rec moved fun _ ih => σ.injective.ne ih
  refine h v w (·.repeat σ o) ⟨ne, fun _ => hσ.spin_eq _, fun k => ?_, fun k => passes _ (ne k)⟩ ?_
    (le_of_add_le_add_right ((lowest _ (ne 1)).trans_eq (add_comm ..)))
  --> k : ℕ
  --> ⊢ (sitePos a) (Nat.repeat (⇑σ) (k + 1) o - Nat.repeat (⇑σ) k o) = w (Nat.repeat (⇑σ) k o) - v (Nat.repeat (⇑σ) (k + 1) o)
  · rw [map_sub, sub_eq_sub_iff_add_eq_add, add_comm (w _)]
    --> ⊢ (sitePos a) (Nat.repeat (⇑σ) (k + 1) o) + v (Nat.repeat (⇑σ) (k + 1) o) = (sitePos a) (Nat.repeat (⇑σ) k o) + w (Nat.repeat (⇑σ) k o)
    exact (hσ.place_eq _).symm
  --> ⊢ height (Nat.repeat (⇑σ) 2 o) ≤ height (Nat.repeat (⇑σ) 0 o)
  · obtain ⟨j, rfl⟩ := σ.surjective o
    --> j : Site d;  moved : σ j ∈ {i | σ i ≠ i}
    --> lowest : ∀ b ∈ {i | σ i ≠ i}, height (σ (σ j)) + height (σ (σ (σ j))) ≤ height (σ b) + height (σ (σ b))
    --> ne : ∀ (k : ℕ), σ (Nat.repeat (⇑σ) k (σ j)) ≠ Nat.repeat (⇑σ) k (σ j)
    --> ⊢ height (Nat.repeat (⇑σ) 2 (σ j)) ≤ height (Nat.repeat (⇑σ) 0 (σ j))
    exact le_of_add_le_add_left ((lowest j (σ.injective.ne_iff.1 moved)).trans_eq (add_comm ..))

end Jellium.Crystal

end Crystal.Corners

/-! # Part 12. Normal variables

Our trial states are functions of independent normal variables, which we integrate by parts.
-/

section Crystal.Normal

/-! # Normal variables, and integration by parts

Stein's lemma trades a factor of a normal variable for a derivative. It gives the moments here, and
later the kinetic energy of our trial states. -/

open MeasureTheory ProbabilityTheory Real

namespace Jellium.Crystal

variable {Ω : Type*} [MeasurableSpace Ω] {P : Measure Ω} {X : Ω → ℝ} {f f' : ℝ → ℝ} {v : ℝ}

/-- `X` is a normal variable with mean zero and variance `v`. -/
structure IsNormal (P : Measure Ω) (X : Ω → ℝ) (v : ℝ) : Prop where
  measurable : Measurable X
  nonneg : 0 ≤ v
  map_eq : P.map X = gaussianReal 0 v.toNNReal

/-- The normal density of variance `v`. -/
noncomputable def normalDensity (v x : ℝ) : ℝ := exp (-(x ^ 2 / (2 * v))) / √(2 * π * v)

theorem normalDensity_nonneg (v x : ℝ) : 0 ≤ normalDensity v x := by
  unfold normalDensity
  --> ⊢ 0 ≤ rexp (-(x ^ 2 / (2 * v))) / √(2 * π * v)
  positivity

@[fun_prop] theorem continuous_normalDensity (v : ℝ) : Continuous (normalDensity v) := by
  unfold normalDensity
  --> ⊢ Continuous fun x => rexp (-(x ^ 2 / (2 * v))) / √(2 * π * v)
  fun_prop

namespace IsNormal

variable (h : IsNormal P X v)
include h

theorem integrable_pow (n : ℕ) : Integrable (fun ω => X ω ^ n) P :=
  Integrable.comp_measurable (g := fun x : ℝ => x ^ n)
    (h.map_eq ▸ integrable_pow_of_mem_interior_integrableExpSet (by simp) n) h.measurable

theorem map_eq_withDensity (hv : 0 < v) :
    P.map X = volume.withDensity fun x => .ofReal (normalDensity v x) := by
  simp [h.map_eq, gaussianReal, hv.not_ge, gaussianPDF_def, gaussianPDFReal, normalDensity, hv.le,
    div_eq_inv_mul, -sqrt_mul, -sqrt_mul']

theorem integral_comp (hv : 0 < v) (hf : Measurable f) :
    ∫ ω, f (X ω) ∂P = ∫ x, normalDensity v x * f x := by
  rw [← integral_map h.measurable.aemeasurable hf.aestronglyMeasurable, h.map_eq_withDensity hv,
    integral_withDensity_eq_integral_toReal_smul (by fun_prop) (by simp)]
  --> ⊢ ∫ (x : ℝ), (ENNReal.ofReal (normalDensity v x)).toReal • f x ∂ℙ = ∫ (x : ℝ), normalDensity v x * f x
  simp [normalDensity_nonneg]

theorem integrable_comp (hv : 0 < v) (hf : Measurable f) :
    Integrable (fun ω => f (X ω)) P ↔ Integrable fun x => normalDensity v x * f x := by
  refine (integrable_map_measure hf.aestronglyMeasurable h.measurable.aemeasurable).symm.trans ?_
  --> ⊢ Integrable f (Measure.map X P) ↔ Integrable (fun x => normalDensity v x * f x) ℙ
  rw [h.map_eq_withDensity hv, integrable_withDensity_iff (by fun_prop) (by simp)]
  --> ⊢ Integrable (fun x => f x * (ENNReal.ofReal (normalDensity v x)).toReal) ℙ ↔ …
  simp [normalDensity_nonneg, mul_comm]

theorem ae_eq_zero (hv : 0 = v) : ∀ᵐ ω ∂P, X ω = 0 :=
  ae_of_ae_map (p := (· = 0)) h.measurable.aemeasurable (by simp [h.map_eq, ← hv])

/-- Integration by parts (Stein's lemma). -/
theorem integral_mul_comp (hf : ∀ x, HasDerivAt f (f' x) x) (h₀ : Integrable (fun ω => f (X ω)) P)
    (h₁ : Integrable (fun ω => X ω * f (X ω)) P) (h₂ : Integrable (fun ω => f' (X ω)) P) :
    ∫ ω, X ω * f (X ω) ∂P = v * ∫ ω, f' (X ω) ∂P := by
  rcases h.nonneg.eq_or_lt with hv | hv
  --> hv : 0 = v
  · exact (integral_eq_zero_of_ae ((h.ae_eq_zero hv).mono (by simp +contextual))).trans
      (by simp [← hv])
  --> hv : 0 < v
  have meas : Measurable f :=
    (Differentiable.continuous fun x => (hf x).differentiableAt).measurable
  have : Measurable f' := deriv_eq hf ▸ measurable_deriv f
  have total : Measurable fun x => x * f x - v * f' x := by fun_prop
  rw [← sub_eq_zero, ← integral_const_mul, ← integral_sub h₁ (h₂.const_mul v),
    h.integral_comp hv total]
  --> ⊢ ∫ (x : ℝ), normalDensity v x * (x * f x - v * f' x) = 0
  refine integral_eq_zero_of_hasDerivAt_of_integrable (fun x => ?_)
    ((h.integrable_comp hv total).1 (h₁.sub (h₂.const_mul v)))
    (((h.integrable_comp hv meas).1 h₀).const_mul (-v))
  --> x : ℝ
  --> ⊢ HasDerivAt (fun x => -v * (normalDensity v x * f x)) (normalDensity v x * (x * f x - v * f' x)) x
  refine (((hasDerivAt_pow 2 x).div_const _).fun_neg.exp.div_const _).fun_mul (hf x)
    |>.const_mul _ |>.congr_deriv ?_
  --> ⊢ -v * (rexp (-(x ^ 2 / (2 * v))) * -(↑2 * x ^ (2 - 1) / (2 * v)) / √(2 * π * v) * f x + rexp (-(x ^ 2 / (2 * v))) / √(2 * π * v) * f' x) = normalDensity v x * (x * f x - v * f' x)
  unfold normalDensity
  --> ⊢ … = rexp (-(x ^ 2 / (2 * v))) / √(2 * π * v) * (x * f x - v * f' x)
  field_simp
  --> ⊢ -(-(↑2 * x ^ (2 - 1) * f x) + v * 2 * f' x) = 2 * (x * f x - v * f' x)
  ring

theorem integral_pow_add_two (n : ℕ) : ∫ ω, X ω ^ (n + 2) ∂P = v * ((n + 1) * ∫ ω, X ω ^ n ∂P) := by
  simpa [← pow_succ', integral_const_mul] using h.integral_mul_comp (hasDerivAt_pow (n + 1))
    (h.integrable_pow _) (by simpa [← pow_succ'] using h.integrable_pow _)
    ((h.integrable_pow _).const_mul _)

end IsNormal

end Jellium.Crystal

end Crystal.Normal

/-! # Part 13. The anharmonic crystal

Now the displacements are polynomials in the noise. Each site has two standard normal vectors `ζ`
and `ξ`, and the origin is displaced by `m(ζ) + s ξ`. We call `m` the *flow*. The wave function is
the root of the resulting density, which we never find. Instead we bound each part of the energy by
the mean of a polynomial. Step 3 has the main idea, and needs little but the definitions before it.

1. Wick's theorem gives those means (`Mean`, `Jet`, `Diagram`, `Divergence`, `Product`). We know a
   polynomial `p` by its *jets* `p[μ]`, which are the means of its derivatives `∂^μ p`. Then

   `(p * q)[μ] / μ! = ∑ (α + β = μ), ∑ ρ, p[α + ρ] * q[β + ρ] / (α! * β! * ρ!)`.

   Each term is a *diagram*, in which `(α, β)` is a *split* of `μ`, and `ρ` lists the *lines*. The
   case `μ = 0` is Parseval's identity for the mean of `p * q`.
2. A flow is a trial state, and can have the lattice's symmetries (`Noise`, `Symmetry`, `Field`).
3. Any guess at the inverse of its gradient bounds the kinetic energy (`Kinetic`, `Covariance`,
   `Push`). That guess gives a vector field on the noise, and if its divergence is `D`, the bound is

   `∑ μ, D[μ] ^ 2 / (8 * μ! * the degree of μ in ξ)`.

4. The repulsion is smooth once we have averaged it over `ξ` (`Smear`), and a bond varies little
   once we know its linear part `z`. So on each small cell of `z`, a polynomial of low degree bounds
   the repulsion well, and we need only a few moments, given `z` (`Given`, `Cells`). We bound those
   that we can't afford to compute (`Nelson`, `Isotropy`, `Bond`).
-/

section Flow.Mean

/-! # Polynomials in independent standard normal variables

The mean of such a polynomial is the only linear functional that takes `1` to `1` and obeys Stein's
identity, which is integration by parts. So the whole calculus is algebra. -/

open MvPolynomial

namespace Jellium.Flow

variable {σ τ : Type*}

/-- The moments of a standard normal variable. -/
def normalMoment : ℕ → ℝ
  | 0 => 1
  | 1 => 0
  | n + 2 => (n + 1) * normalMoment n

/-- The mean of a polynomial in independent standard normal variables. -/
noncomputable def mean : MvPolynomial σ ℝ →ₗ[ℝ] ℝ :=
  (basisMonomials σ ℝ).constr ℝ fun μ => μ.prod fun _ => normalMoment

theorem mean_monomial (μ : σ →₀ ℕ) (c : ℝ) :
    mean (monomial μ c) = c * μ.prod fun _ => normalMoment := by
  have : monomial μ c = c • basisMonomials σ ℝ μ := by simp [smul_monomial]
  rw [this, map_smul, mean, Module.Basis.constr_basis, smul_eq_mul]

@[simp]
theorem mean_C (c : ℝ) : mean (C c : MvPolynomial σ ℝ) = c := by
  simpa using mean_monomial (0 : σ →₀ ℕ) c

@[simp]
theorem mean_one : mean (1 : MvPolynomial σ ℝ) = 1 := mean_C 1

@[simp]
theorem mean_C_mul (c : ℝ) (p : MvPolynomial σ ℝ) : mean (C c * p) = c * mean p := by
  rw [C_mul', map_smul, smul_eq_mul]

/-- **Stein's identity.** -/
theorem mean_X_mul (v : σ) (p : MvPolynomial σ ℝ) : mean (X v * p) = mean (pderiv v p) := by
  classical
  induction p using MvPolynomial.induction_on' with
  --> q : MvPolynomial σ ℝ;  hp : mean (X v * p) = mean ((pderiv v) p)
  --> hq : mean (X v * q) = mean ((pderiv v) q)  ⊢ mean (X v * (p + q)) = mean ((pderiv v) (p + q))
  | add p q hp hq => simp [mul_add, hp, hq]
  | monomial μ c =>
    --> μ : σ →₀ ℕ;  c : ℝ  ⊢ mean (X v * (monomial μ) c) = mean ((pderiv v) ((monomial μ) c))
    have split (ν : σ →₀ ℕ) := (ν.mul_prod_erase' v (fun _ => normalMoment) fun _ => rfl).symm
    --> split : ∀ (ν : σ →₀ ℕ), (ν.prod fun x => normalMoment) = normalMoment (ν v) * (Finsupp.erase v ν).prod fun x => normalMoment
    have rest : (μ - .single v 1).erase v = μ.erase v := by
      ext w
      --> w : σ  ⊢ (Finsupp.erase v (μ - fun₀ | v => 1)) w = (Finsupp.erase v μ) w
      by_cases h : w = v <;> simp [h]
    rw [X, monomial_mul_monomial, pderiv_monomial, mean_monomial, mean_monomial, split (_ + _),
      split (_ - _), rest]
    --> ⊢ 1 * c * (normalMoment (((fun₀ | v => 1) + μ) v) * (Finsupp.erase v ((fun₀ | v => 1) + μ)).prod fun x => normalMoment) = c * ↑(μ v) * (normalMoment ((μ - fun₀ | v => 1) v) * (Finsupp.erase v μ).prod fun x => normalMoment)
    rcases h : μ v with _ | n <;> simp [h, add_comm 1, normalMoment, mul_assoc]

@[simp]
theorem mean_X (v : σ) : mean (X v : MvPolynomial σ ℝ) = 0 := by simpa using mean_X_mul v 1

/-- The creation operator, which is the adjoint of the derivative. -/
noncomputable def create (v : σ) : MvPolynomial σ ℝ →ₗ[ℝ] MvPolynomial σ ℝ :=
  .mulLeft ℝ (X v) - (pderiv v).toLinearMap

theorem create_apply (v : σ) (p : MvPolynomial σ ℝ) : create v p = X v * p - pderiv v p := rfl

/-- Integration by parts. -/
theorem mean_create_mul (v : σ) (p q : MvPolynomial σ ℝ) :
    mean (create v p * q) = mean (p * pderiv v q) := by
  simp [create_apply, sub_mul, mul_assoc, mean_X_mul, mul_comm q]

@[simp]
theorem mean_create (v : σ) (p : MvPolynomial σ ℝ) : mean (create v p) = 0 := by
  simpa using mean_create_mul v p 1

/-- The creation operators generate every polynomial from the constants. -/
@[elab_as_elim]
theorem create_induction {motive : MvPolynomial σ ℝ → Prop} (const : ∀ c, motive (C c))
    (add : ∀ p q, motive p → motive q → motive (p + q))
    (create : ∀ v p, motive p → motive (create v p)) (p : MvPolynomial σ ℝ) : motive p := by
  refine p.induction_on' (fun μ => ?_) add
  --> μ : σ →₀ ℕ  ⊢ ∀ (a : ℝ), motive ((monomial μ) a)
  induction μ using WellFoundedLT.induction with | _ μ ih => ?_
  --> ih : ∀ y < μ, ∀ (a : ℝ), motive ((monomial y) a)
  obtain rfl | ne := eq_or_ne μ 0
  --> ih : ∀ y < 0, ∀ (a : ℝ), motive ((monomial y) a)  ⊢ ∀ (a : ℝ), motive ((monomial 0) a)
  · exact const
  --> ne : μ ≠ 0
  obtain ⟨v, hv⟩ := Finsupp.ne_iff.1 ne
  --> v : σ;  hv : μ v ≠ 0 v
  obtain ⟨ν, rfl⟩ := exists_add_of_le (Finsupp.single_le_iff.2 (Nat.one_le_iff_ne_zero.2 hv))
  --> ν : σ →₀ ℕ;  ih : ∀ y < (fun₀ | v => 1) + ν, ∀ (a : ℝ), motive ((monomial y) a)
  --> ne : (fun₀ | v => 1) + ν ≠ 0;  hv : ((fun₀ | v => 1) + ν) v ≠ 0 v
  --> ⊢ ∀ (a : ℝ), motive ((monomial ((fun₀ | v => 1) + ν)) a)
  have lt : ν < .single v 1 + ν := lt_add_of_pos_left _ (by simp [pos_iff_ne_zero])
  intro c
  --> c : ℝ  ⊢ motive ((monomial ((fun₀ | v => 1) + ν)) c)
  simpa [create_apply, monomial_single_add] using add _ _ (create v _ (ih ν lt c))
    (ih (ν - .single v 1) (tsub_le_self.trans_lt lt) (c * ν v))

/-- Stein's identity determines the mean. -/
theorem eq_mean (E : MvPolynomial σ ℝ →ₗ[ℝ] ℝ) (one : E 1 = 1)
    (stein : ∀ v p, E (X v * p) = E (pderiv v p)) (p : MvPolynomial σ ℝ) : E p = mean p := by
  induction p using create_induction with
  --> c : ℝ  ⊢ E (C c) = mean (C c)
  | const c => simp [C_eq_smul_one, one]
  --> q : MvPolynomial σ ℝ;  hp : E p = mean p;  hq : E q = mean q  ⊢ E (p + q) = mean (p + q)
  | add p q hp hq => simp [hp, hq]
  --> v : σ;  a✝ : E p = mean p  ⊢ E ((create v) p) = mean ((create v) p)
  | create v p _ => rw [mean_create, create_apply, map_sub, stein, sub_self]

/-- The names of the variables don't matter. -/
theorem mean_rename {f : σ → τ} (hf : f.Injective) (p : MvPolynomial σ ℝ) :
    mean (rename f p) = mean p :=
  eq_mean (mean ∘ₗ (rename f).toLinearMap) (by simp) (by simp [mean_X_mul, pderiv_rename hf]) p

/-- Shift each variable `v` by `h v`. Inside a mean, this is the same as weighting by
`exp (h · X - ‖h‖² / 2)`. -/
noncomputable def tilt (h : σ → ℝ) : MvPolynomial σ ℝ →ₐ[ℝ] MvPolynomial σ ℝ :=
  aeval fun v => X v + C (h v)

end Jellium.Flow

end Flow.Mean

section Flow.Jet

/-! # The jets of a polynomial in normal variables

A monomial is a multiset `μ` of variables. The jet of `p` at `μ` is the mean of the derivative
`∂^μ p`. It is `μ!` times the coefficient of a product of Hermite polynomials, and these products
form a basis. So the jets are coordinates, in which differentiation only moves the index. -/

open MvPolynomial

namespace Jellium.Flow

variable {σ τ : Type*} {p q : MvPolynomial σ ℝ} {S T : Finset (Multiset σ)} {μ ν : Multiset σ}

/-- The canonical commutation relation. -/
theorem pderiv_create [DecidableEq σ] (v w : σ) (p : MvPolynomial σ ℝ) :
    pderiv w (create v p) = create v (pderiv w p) + if v = w then p else 0 := by
  simp [create_apply, Pi.single_apply, pderiv_comm v, add_sub_right_comm]

/-- A derivation is a combination of partial derivatives. -/
theorem mkDerivation_eq_sum {f : σ → MvPolynomial σ ℝ} {s : Finset σ}
    (h : ∀ v ∉ s, f v * pderiv v p = 0) : mkDerivation ℝ f p = ∑ v ∈ s, f v * pderiv v p := by
  classical
  have sum (t : Finset σ) (q) :
      (∑ v ∈ t, f v • pderiv (R := ℝ) v) q = ∑ v ∈ t, f v * pderiv v q := by
    induction t using Finset.induction <;> simp [*]
  rw [s.sum_subset (s.subset_union_left (s₂ := p.vars)) fun v _ => h v, ← sum]
  --> ⊢ (mkDerivation ℝ f) p = (∑ v ∈ s ∪ p.vars, f v • pderiv v) p
  exact derivation_eq_of_forall_mem_vars fun v hv => by simp [sum, Pi.single_apply, hv]

/-- The derivative in the direction `e`. -/
noncomputable def dirDeriv (e : σ → ℝ) : Derivation ℝ (MvPolynomial σ ℝ) (MvPolynomial σ ℝ) :=
  mkDerivation ℝ fun v => C (e v)

@[simp] theorem dirDeriv_X (e : σ → ℝ) (v : σ) : dirDeriv e (X v) = C (e v) := mkDerivation_X ..

theorem dirDeriv_eq_sum (e : σ → ℝ) {s : Finset σ} (h : ∀ v ∉ s, pderiv v p = 0) :
    dirDeriv e p = ∑ v ∈ s, e v • pderiv v p := by
  rw [dirDeriv, mkDerivation_eq_sum (s := s)] <;> simp +contextual [h, C_mul']

/-- The derivative with respect to all the variables of a monomial. -/
noncomputable def derivs : Multiset σ → MvPolynomial σ ℝ →ₗ[ℝ] MvPolynomial σ ℝ :=
  @Multiset.foldr _ _ (fun v D => D ∘ₗ (pderiv v).toLinearMap)
    ⟨fun v w D => LinearMap.ext fun p => congrArg D (pderiv_comm w v p)⟩ .id

@[simp] theorem derivs_zero (p : MvPolynomial σ ℝ) : derivs 0 p = p := rfl

theorem derivs_cons (v : σ) (μ : Multiset σ) (p : MvPolynomial σ ℝ) :
    derivs (v ::ₘ μ) p = derivs μ (pderiv v p) :=
  Quotient.inductionOn μ fun _ => rfl

theorem derivs_derivs (μ ν : Multiset σ) (p : MvPolynomial σ ℝ) :
    derivs ν (derivs μ p) = derivs (μ + ν) p := by
  induction μ using Multiset.induction generalizing p <;> simp [derivs_cons, *]

theorem pderiv_derivs (v : σ) (μ : Multiset σ) (p : MvPolynomial σ ℝ) :
    pderiv v (derivs μ p) = derivs (v ::ₘ μ) p :=
  (derivs_derivs μ {v} p).trans (by rw [add_comm, Multiset.singleton_add])

theorem derivs_C [DecidableEq σ] (μ : Multiset σ) (c : ℝ) :
    derivs μ (C c) = if μ = 0 then C c else 0 := by
  induction μ using Multiset.induction <;> simp [derivs_cons]

theorem derivs_ne_zero_of_le (h : derivs ν p ≠ 0) (le : μ ≤ ν) : derivs μ p ≠ 0 := by
  obtain ⟨ρ, rfl⟩ := exists_add_of_le le
  --> ρ : Multiset σ;  h : (derivs (μ + ρ)) p ≠ 0;  le : μ ≤ μ + ρ
  exact ne_zero_of_map (derivs_derivs μ ρ p ▸ h)

/-- The mean of a derivative. -/
noncomputable def jet (μ : Multiset σ) : MvPolynomial σ ℝ →ₗ[ℝ] ℝ := mean ∘ₗ derivs μ

theorem jet_apply (μ : Multiset σ) (p : MvPolynomial σ ℝ) : jet μ p = mean (derivs μ p) := rfl

@[simp] theorem jet_zero (p : MvPolynomial σ ℝ) : jet 0 p = mean p := rfl

theorem jet_cons (v : σ) (μ : Multiset σ) (p : MvPolynomial σ ℝ) :
    jet (v ::ₘ μ) p = jet μ (pderiv v p) := congrArg mean (derivs_cons v μ p)

theorem jet_derivs (μ ν : Multiset σ) (p : MvPolynomial σ ℝ) :
    jet ν (derivs μ p) = jet (μ + ν) p := congrArg mean (derivs_derivs μ ν p)

theorem jet_C [DecidableEq σ] (μ : Multiset σ) (c : ℝ) : jet μ (C c) = if μ = 0 then c else 0 := by
  simp [jet_apply, derivs_C, apply_ite mean]

theorem derivs_ne_zero_of_jet (h : jet μ p ≠ 0) : derivs μ p ≠ 0 := ne_zero_of_map (f := mean) h

theorem jet_rename {f : σ → τ} (hf : f.Injective) (μ : Multiset σ) (p : MvPolynomial σ ℝ) :
    jet (μ.map f) (rename f p) = jet μ p := by
  induction μ using Multiset.induction generalizing p <;>
    simp [jet_cons, pderiv_rename, mean_rename, *]

/-- A creation operator raises each jet by one variable. -/
theorem jet_create [DecidableEq σ] (v : σ) (μ : Multiset σ) (p : MvPolynomial σ ℝ) :
    jet μ (create v p) = μ.count v * jet (μ.erase v) p := by
  induction μ using Multiset.induction generalizing p with
  --> ⊢ (jet 0) ((create v) p) = ↑(Multiset.count v 0) * (jet (Multiset.erase 0 v)) p
  | empty => simp
  | cons w μ ih =>
    --> w : σ
    --> ih : ∀ (p : MvPolynomial σ ℝ), (jet μ) ((create v) p) = ↑(Multiset.count v μ) * (jet (μ.erase v)) p
    --> ⊢ (jet (w ::ₘ μ)) ((create v) p) = ↑(Multiset.count v (w ::ₘ μ)) * (jet ((w ::ₘ μ).erase v)) p
    rw [jet_cons, pderiv_create, map_add, ih, ← jet_cons]
    --> ⊢ ↑(Multiset.count v μ) * (jet (w ::ₘ μ.erase v)) p + (jet μ) (if v = w then p else 0) = …
    obtain rfl | ne := eq_or_ne v w
    --> ⊢ ↑(Multiset.count v μ) * (jet (v ::ₘ μ.erase v)) p + (jet μ) (if v = v then p else 0) = ↑(Multiset.count v (v ::ₘ μ)) * (jet ((v ::ₘ μ).erase v)) p
    · by_cases mem : v ∈ μ <;> simp [mem, add_mul]
    --> ne : v ≠ w
    · simp [ne, ne.symm]

/-! ## The Hermite basis -/

instance : LeftCommutative fun (v : σ) p => create v p where
  left_comm v w p := by
    --> ⊢ (create v) ((create w) p) = (create w) ((create v) p)
    classical
    simp only [create_apply, map_sub, pderiv_mul, pderiv_X, Pi.single_comm v _ w, pderiv_comm v]
    --> ⊢ X v * (X w * p) - (Pi.single w 1 v * p + X w * (pderiv v) p) - (X v * (pderiv w) p - (pderiv w) ((pderiv v) p)) = X w * (X v * p) - (Pi.single w 1 v * p + X v * (pderiv w) p) - (X w * (pderiv v) p - (pderiv w) ((pderiv v) p))
    ring

/-- The product of Hermite polynomials whose leading term is the monomial `μ`. -/
noncomputable def wick (μ : Multiset σ) : MvPolynomial σ ℝ := μ.foldr (create · ·) (C 1)

theorem wick_cons (v : σ) (μ : Multiset σ) : wick (v ::ₘ μ) = create v (wick μ) :=
  Multiset.foldr_cons ..

/-- A product of Hermite polynomials has only one jet. -/
theorem jet_wick_of_ne (ne : ν ≠ μ) : jet ν (wick μ) = 0 := by
  classical
  induction μ using Multiset.induction generalizing ν with
  --> ne : ν ≠ 0  ⊢ (jet ν) (wick 0) = 0
  | empty => exact (jet_C ν 1).trans (ite_eq_right ne)
  | cons v μ ih =>
    --> v : σ;  ih : ∀ {ν : Multiset σ}, ν ≠ μ → (jet ν) (wick μ) = 0;  ne : ν ≠ v ::ₘ μ
    --> ⊢ (jet ν) (wick (v ::ₘ μ)) = 0
    by_cases mem : v ∈ ν
    --> mem : v ∈ ν
    · rw [wick_cons, jet_create, ih fun eq => ne (by simp [← eq, mem]), mul_zero]
    --> mem : v ∉ ν
    · simp [wick_cons, jet_create, mem]

/-- One over `μ!`, which is the product of the factorials of the exponents. -/
noncomputable def lineWeight (μ : Multiset σ) : ℝ := (jet μ (wick μ))⁻¹

@[simp] theorem lineWeight_zero : lineWeight (0 : Multiset σ) = 1 := by simp [lineWeight, wick]

theorem lineWeight_cons [DecidableEq σ] (v : σ) (μ : Multiset σ) :
    lineWeight (v ::ₘ μ) = lineWeight μ / (μ.count v + 1) := by
  simp [lineWeight, wick_cons, jet_create, div_eq_mul_inv]

theorem lineWeight_pos (μ : Multiset σ) : 0 < lineWeight μ := by
  classical
  induction μ using Multiset.induction with
  --> ⊢ 0 < lineWeight 0
  | empty => simp
  --> v : σ;  ih : 0 < lineWeight μ  ⊢ 0 < lineWeight (v ::ₘ μ)
  | cons v μ ih => rw [lineWeight_cons]; /-> ⊢ 0 < lineWeight μ / (↑(Multiset.count v μ) + 1) -/ positivity

theorem jet_linearCombination (c : Multiset σ →₀ ℝ) (μ : Multiset σ) :
    jet μ (c.linearCombination ℝ wick) = c μ / lineWeight μ := by
  rw [Finsupp.linearCombination_apply, map_finsuppSum, Finsupp.sum_eq_single μ] <;>
    simp +contextual [lineWeight, jet_wick_of_ne, Ne.symm]

/-- Those products span all polynomials. -/
theorem exists_linearCombination (p : MvPolynomial σ ℝ) :
    ∃ c : Multiset σ →₀ ℝ, c.linearCombination ℝ wick = p := by
  induction p using create_induction with
  --> c : ℝ  ⊢ ∃ c_1, (Finsupp.linearCombination ℝ wick) c_1 = C c
  | const c => exact ⟨.single 0 c, by simp [wick, C_eq_smul_one]⟩
  --> q : MvPolynomial σ ℝ;  hp : ∃ c, (Finsupp.linearCombination ℝ wick) c = p
  --> hq : ∃ c, (Finsupp.linearCombination ℝ wick) c = q
  --> ⊢ ∃ c, (Finsupp.linearCombination ℝ wick) c = p + q
  | add p q hp hq => exact (LinearMap.range _).add_mem hp hq
  | create v p hp =>
    --> v : σ;  hp : ∃ c, (Finsupp.linearCombination ℝ wick) c = p
    --> ⊢ ∃ c, (Finsupp.linearCombination ℝ wick) c = (create v) p
    obtain ⟨c, rfl⟩ := hp
    --> c : Multiset σ →₀ ℝ
    --> ⊢ ∃ c_1, (Finsupp.linearCombination ℝ wick) c_1 = (create v) ((Finsupp.linearCombination ℝ wick) c)
    exact ⟨c.mapDomain (v ::ₘ ·), by
      --> ⊢ (Finsupp.linearCombination ℝ wick) (Finsupp.mapDomain (fun x => v ::ₘ x) c) = …
      simp [Finsupp.apply_linearCombination, Function.comp_def, wick_cons]⟩

/-- The jets determine the polynomial. -/
theorem ext_jet (h : ∀ μ, jet μ p = jet μ q) : p = q := by
  obtain ⟨c, rfl⟩ := exists_linearCombination p
  --> c : Multiset σ →₀ ℝ
  --> h : ∀ (μ : Multiset σ), (jet μ) ((Finsupp.linearCombination ℝ wick) c) = (jet μ) q
  --> ⊢ (Finsupp.linearCombination ℝ wick) c = q
  obtain ⟨c', rfl⟩ := exists_linearCombination q
  --> c' : Multiset σ →₀ ℝ;  h : ∀ (μ : Multiset σ), … = (jet μ) ((Finsupp.linearCombination ℝ wick) c')
  --> ⊢ (Finsupp.linearCombination ℝ wick) c = (Finsupp.linearCombination ℝ wick) c'
  congr 1
  --> ⊢ c = c'
  ext μ
  --> μ : Multiset σ  ⊢ c μ = c' μ
  simpa [jet_linearCombination, (lineWeight_pos μ).ne'] using h μ

theorem finite_jet (p : MvPolynomial σ ℝ) : {μ | jet μ p ≠ 0}.Finite := by
  obtain ⟨c, rfl⟩ := exists_linearCombination p
  --> c : Multiset σ →₀ ℝ  ⊢ {μ | (jet μ) ((Finsupp.linearCombination ℝ wick) c) ≠ 0}.Finite
  exact c.support.finite_toSet.subset fun μ => by simp +contextual [jet_linearCombination]

/-- Any finitely many jets can be prescribed. -/
theorem exists_jet {f : Multiset σ → ℝ} (h : ∀ μ, f μ ≠ 0 → μ ∈ S) : ∃ p, ∀ μ, jet μ p = f μ := by
  let c := Finsupp.onFinset S (fun μ => f μ * lineWeight μ) fun μ ne => h μ (left_ne_zero_of_mul ne)
  exact ⟨c.linearCombination ℝ wick, fun μ => by
    --> μ : Multiset σ  ⊢ (jet μ) ((Finsupp.linearCombination ℝ wick) c) = f μ
    simp [jet_linearCombination, c, (lineWeight_pos μ).ne']⟩

theorem exists_jet_ne_zero (h : derivs μ p ≠ 0) : ∃ ν, jet (μ + ν) p ≠ 0 := by
  contrapose! h
  --> h : ∀ (ν : Multiset σ), (jet (μ + ν)) p = 0  ⊢ (derivs μ) p = 0
  exact ext_jet (by simpa [jet_derivs])

/-- A polynomial contains only the variables by which it can be differentiated. -/
theorem mem_supported_of_pderiv {s : Set σ} (h : ∀ v, pderiv v p ≠ 0 → v ∈ s) :
    p ∈ supported ℝ s := by
  refine mem_supported.2 fun v hv => h v fun zero => ?_
  --> v : σ;  hv : v ∈ ↑p.vars;  zero : (pderiv v) p = 0  ⊢ False
  obtain ⟨μ, term, mem⟩ := (mem_vars_iff_mem_support v).1 hv
  --> μ : σ →₀ ℕ;  term : μ ∈ p.support;  mem : v ∈ μ.support
  have := coeff_pderiv (i := v) p (μ - .single v 1)
  --> this : ((pderiv v) p).coeff (μ - fun₀ | v => 1) = p.coeff ((μ - fun₀ | v => 1) + fun₀ | v => 1) * (↑((μ - fun₀ | v => 1) v) + 1)
  rw [zero, Finsupp.sub_add_single_one_cancel (Finsupp.mem_support_iff.1 mem)] at this
  --> this : (AddMonoidAlgebra.coeff 0) (μ - fun₀ | v => 1) = p.coeff μ * (↑((μ - fun₀ | v => 1) v) + 1)
  exact mul_ne_zero (mem_support_iff.1 term) (by positivity) this.symm

/-! ## The derivatives that don't vanish -/

/-- The set `S` holds every monomial by which `p` can be differentiated. -/
def Within (S : Finset (Multiset σ)) (p : MvPolynomial σ ℝ) : Prop := ∀ μ, derivs μ p ≠ 0 → μ ∈ S

theorem exists_within (p : MvPolynomial σ ℝ) : ∃ S, Within S p := by
  classical
  refine ⟨(finite_jet p).toFinset.biUnion .Iic, fun μ h => ?_⟩
  --> μ : Multiset σ;  h : (derivs μ) p ≠ 0  ⊢ μ ∈ ⋯.toFinset.biUnion Finset.Iic
  obtain ⟨ν, ne⟩ := exists_jet_ne_zero h
  --> ν : Multiset σ;  ne : (jet (μ + ν)) p ≠ 0
  exact Finset.mem_biUnion.2 ⟨μ + ν, by simpa⟩

namespace Within

theorem mono (h : Within S p) (sub : S ⊆ T) : Within T p := fun μ ne => sub (h μ ne)

protected theorem derivs (h : Within S p) (μ : Multiset σ) : Within S (derivs μ p) := fun ν ne =>
  h ν (derivs_ne_zero_of_le (derivs_derivs μ ν p ▸ ne) le_add_self)

protected theorem pderiv (h : Within S p) (v : σ) : Within S (pderiv v p) := h.derivs {v}

end Within

end Jellium.Flow

end Flow.Jet

section Flow.Diagram

/-! # Parseval's identity

The mean of a product of two polynomials is a sum over diagrams. Each factor is a vertex, and the
line between them carries a monomial `μ`, with the weight `1 / μ!`. A vertex contributes its jet at
that monomial. -/

open MvPolynomial

namespace Jellium.Flow

variable {σ ι : Type*} {p : MvPolynomial σ ℝ} {S : Finset (Multiset σ)}
  {f g : Multiset σ → ℝ}

/-- The sum of `f μ / μ!` over the monomials that a line can carry. -/
noncomputable def lineSum (S : Finset (Multiset σ)) (f : Multiset σ → ℝ) : ℝ :=
  ∑ μ ∈ S, lineWeight μ * f μ

@[inherit_doc lineSum]
scoped notation3 "∑[" S "] " (...) ", " f:67:(scoped f => lineSum S f) => f

@[simp] theorem lineSum_zero : ∑[S] _μ, 0 = 0 := by simp [lineSum]

theorem lineSum_add : ∑[S] μ, (f μ + g μ) = ∑[S] μ, f μ + ∑[S] μ, g μ := by
  simp [lineSum, mul_add, Finset.sum_add_distrib]

theorem sum_lineSum (t : Finset ι) (f : ι → Multiset σ → ℝ) :
    ∑ i ∈ t, ∑[S] μ, f i μ = ∑[S] μ, ∑ i ∈ t, f i μ := by
  simp only [lineSum, Finset.mul_sum, t.sum_comm]

/-- Adding the variable `v` to a line is the same as marking one of its copies of `v`. -/
theorem Within.lineSum_cons [DecidableEq σ] (h : Within S p) (v : σ) (f : Multiset σ → ℝ)
    (hf : ∀ μ, derivs μ p = 0 → f μ = 0) : ∑[S] μ, f (v ::ₘ μ) = ∑[S] μ, μ.count v * f μ := by
  have term (μ) : lineWeight μ * f (v ::ₘ μ) =
      lineWeight (v ::ₘ μ) * ((v ::ₘ μ).count v * f (v ::ₘ μ)) := by
    simp [lineWeight_cons, field]
  refine Finset.sum_bij_ne_zero (fun μ _ _ => v ::ₘ μ)
    (fun μ _ ne => h _ (mt (hf _) (right_ne_zero_of_mul ne))) (by simp) (fun μ _ ne => ?_)
    fun μ _ _ => term μ
  --> μ : Multiset σ;  x✝ : μ ∈ S;  ne : lineWeight μ * (fun μ => ↑(Multiset.count v μ) * f μ) μ ≠ 0
  --> ⊢ ∃ a, ∃ (_ : a ∈ S) (_ : lineWeight a * (fun μ => f (v ::ₘ μ)) a ≠ 0), v ::ₘ a = μ
  obtain ⟨-, mem, used⟩ : _ ∧ v ∈ μ ∧ f μ ≠ 0 := by simpa using ne
  --> mem : v ∈ μ;  used : f μ ≠ 0
  obtain ⟨ν, rfl⟩ := Multiset.exists_cons_of_mem mem
  --> ν : Multiset σ;  x✝ : v ::ₘ ν ∈ S
  --> ne : lineWeight (v ::ₘ ν) * (fun μ => ↑(Multiset.count v μ) * f μ) (v ::ₘ ν) ≠ 0;  mem : v ∈ v ::ₘ ν
  --> used : f (v ::ₘ ν) ≠ 0
  --> ⊢ ∃ a, ∃ (_ : a ∈ S) (_ : lineWeight a * (fun μ => f (v ::ₘ μ)) a ≠ 0), v ::ₘ a = v ::ₘ ν
  exact ⟨ν, h _ (derivs_ne_zero_of_le (mt (hf _) used) (ν.le_cons_self v)),
    (term ν).trans_ne ne, rfl⟩

/-- **Parseval's identity.** -/
theorem Within.mean_mul (hp : Within S p) (q : MvPolynomial σ ℝ) :
    mean (p * q) = ∑[S] μ, jet μ p * jet μ q := by
  classical
  rw [mul_comm]
  --> ⊢ mean (q * p) = ∑[S] (μ : Multiset σ), (jet μ) p * (jet μ) q
  induction q using create_induction generalizing p with
  | const c =>
    --> c : ℝ  ⊢ mean (C c * p) = ∑[S] (μ : Multiset σ), (jet μ) p * (jet μ) (C c)
    have := hp 0
    --> this : (derivs 0) p ≠ 0 → 0 ∈ S
    by_cases mem : 0 ∈ S <;> simp_all [jet_C, lineSum, mul_comm c]
  --> r : MvPolynomial σ ℝ
  --> hq : ∀ {p : MvPolynomial σ ℝ}, Within S p → mean (q * p) = ∑[S] (μ : Multiset σ), (jet μ) p * (jet μ) q
  --> hr : ∀ {p : MvPolynomial σ ℝ}, Within S p → mean (r * p) = ∑[S] (μ : Multiset σ), (jet μ) p * (jet μ) r
  --> ⊢ mean ((q + r) * p) = ∑[S] (μ : Multiset σ), (jet μ) p * (jet μ) (q + r)
  | add q r hq hr => simp [add_mul, mul_add, hq hp, hr hp, lineSum_add]
  | create v q ih =>
    --> v : σ
    --> ih : ∀ {p : MvPolynomial σ ℝ}, Within S p → mean (q * p) = ∑[S] (μ : Multiset σ), (jet μ) p * (jet μ) q
    --> ⊢ mean ((create v) q * p) = ∑[S] (μ : Multiset σ), (jet μ) p * (jet μ) ((create v) q)
    simpa [mean_create_mul, ih (hp.pderiv v), jet_create, jet_cons, mul_left_comm] using
      hp.lineSum_cons v (fun μ => jet μ p * jet (μ.erase v) q) (by simp +contextual [jet_apply])

/-- Two vertices with the line between them summed, and with the other lines `μ` and `ν`. -/
noncomputable def pairing (p q : MvPolynomial σ ℝ) (μ ν : Multiset σ) : ℝ :=
  mean (derivs μ p * derivs ν q)

theorem Within.pairing_eq (hp : Within S p) (q : MvPolynomial σ ℝ) (μ ν) :
    pairing p q μ ν = ∑[S] ρ, jet (μ + ρ) p * jet (ν + ρ) q := by
  simp only [pairing, (hp.derivs μ).mean_mul, jet_derivs]

/-- So the mean of a product is an inner product. -/
theorem mean_sq_pos (ne : p ≠ 0) : 0 < mean (p ^ 2) := by
  obtain ⟨S, h⟩ := exists_within p
  --> S : Finset (Multiset σ);  h : Within S p
  obtain ⟨μ, ne⟩ := exists_jet_ne_zero (μ := 0) ne
  --> μ : Multiset σ;  ne : (jet (0 + μ)) p ≠ 0
  rw [sq, h.mean_mul]
  --> ⊢ 0 < ∑[S] (μ : Multiset σ), (jet μ) p * (jet μ) p
  exact Finset.sum_pos' (fun μ _ => mul_nonneg (lineWeight_pos μ).le (mul_self_nonneg _))
    ⟨_, h _ (derivs_ne_zero_of_jet ne), mul_pos (lineWeight_pos _) (mul_self_pos.2 ne)⟩

theorem zero_le_mean_sq (p : MvPolynomial σ ℝ) : 0 ≤ mean (p ^ 2) := by
  obtain rfl | ne := eq_or_ne p 0
  --> ⊢ 0 ≤ mean (0 ^ 2)
  · simp
  --> ne : p ≠ 0
  · exact (mean_sq_pos ne).le

end Jellium.Flow

end Flow.Diagram

section Flow.Divergence

/-! # Divergences

With respect to the normal distribution, the divergence of a vector field is `∑ v, create v (V v)`,
up to its sign. Each of its jets involves only finitely many components, so those make sense even
for a field on an infinite lattice. The divergence of a gradient multiplies each jet by a degree. -/

open MvPolynomial

namespace Jellium.Flow

variable {σ : Type*} {p : MvPolynomial σ ℝ} {f : Multiset σ → ℝ}

theorem exists_scaleJets (f : Multiset σ → ℝ) :
    ∃ K : MvPolynomial σ ℝ →ₗ[ℝ] MvPolynomial σ ℝ, ∀ μ p, jet μ (K p) = f μ * jet μ p := by
  choose K hK using fun p =>
    exists_jet (S := (finite_jet p).toFinset) (f := fun μ => f μ * jet μ p) (by simp)
  --> K : MvPolynomial σ ℝ → MvPolynomial σ ℝ
  --> hK : ∀ (p : MvPolynomial σ ℝ) (μ : Multiset σ), (jet μ) (K p) = f μ * (jet μ) p
  exact ⟨⟨⟨K, fun p q => ext_jet (by simp [hK, mul_add])⟩,
    fun c p => ext_jet (by simp [hK, mul_left_comm])⟩, fun μ p => hK p μ⟩

/-- Multiplies the jet at each monomial `μ` by `f μ`. -/
noncomputable def scaleJets (f : Multiset σ → ℝ) : MvPolynomial σ ℝ →ₗ[ℝ] MvPolynomial σ ℝ :=
  (exists_scaleJets f).choose

@[simp] theorem jet_scaleJets (μ) : jet μ (scaleJets f p) = f μ * jet μ p :=
  (exists_scaleJets f).choose_spec μ p

@[simp] theorem scaleJets_C (c : ℝ) : scaleJets f (C c) = f 0 • C c := by
  classical
  exact ext_jet (by simp +contextual [jet_C])

theorem scaleJets_create (v : σ) :
    scaleJets f (create v p) = create v (scaleJets (fun μ => f (v ::ₘ μ)) p) := by
  classical
  exact ext_jet fun μ => by by_cases mem : v ∈ μ <;> simp [jet_create, mem, mul_left_comm]

theorem pderiv_ne_zero_of_jet {μ : Multiset σ} {v : σ} (ne : jet μ p ≠ 0) (mem : v ∈ μ) :
    pderiv v p ≠ 0 :=
  derivs_ne_zero_of_le (μ := {v}) (derivs_ne_zero_of_jet ne) (by simpa)

/-- The divergence of the components `t` of a vector field. -/
noncomputable def normalDiv (t : Finset σ) (V : σ → MvPolynomial σ ℝ) : MvPolynomial σ ℝ :=
  ∑ v ∈ t, create v (V v)

/-- The divergence is the adjoint of the gradient. -/
theorem mean_normalDiv_mul (t : Finset σ) (V : σ → MvPolynomial σ ℝ) (p : MvPolynomial σ ℝ) :
    mean (normalDiv t V * p) = ∑ v ∈ t, mean (V v * pderiv v p) := by
  simp only [normalDiv, Finset.sum_mul, map_sum, mean_create_mul]

variable [DecidableEq σ] {t : Finset σ} {μ : Multiset σ} {F G : σ → Multiset σ → ℝ}

/-- The sum over the ways to mark one factor of `μ`, of `F` at that and at the others. -/
def markSum (F : σ → Multiset σ → ℝ) (μ : Multiset σ) : ℝ := (μ.map fun v => F v (μ.erase v)).sum

@[simp] theorem markSum_zero : markSum F 0 = 0 := rfl

theorem markSum_cons (v : σ) :
    markSum F (v ::ₘ μ) = F v μ + markSum (fun w ν => F w (v ::ₘ ν)) μ := by
  simp +contextual [markSum, Multiset.erase_cons_tail_of_mem]

theorem markSum_congr (h : ∀ v ν, v ::ₘ ν = μ → F v ν = G v ν) : markSum F μ = markSum G μ :=
  congrArg _ (Multiset.map_congr rfl fun _ mem => h _ _ (Multiset.cons_erase mem))

theorem markSum_map (e : σ → σ) :
    markSum F (μ.map e) = markSum (fun v ν => F (e v) (ν.map e)) μ := by
  induction μ using Multiset.induction generalizing F <;> simp [markSum_cons, *]

theorem markSum_add : markSum (fun v ν => F v ν + G v ν) μ = markSum F μ + markSum G μ :=
  Multiset.sum_map_add

theorem exists_of_markSum_ne_zero (ne : markSum F μ ≠ 0) : ∃ v ν, v ::ₘ ν = μ ∧ F v ν ≠ 0 := by
  contrapose! ne
  --> ne : ∀ (v : σ) (ν : Multiset σ), v ::ₘ ν = μ → F v ν = 0  ⊢ markSum F μ = 0
  simpa [markSum] using markSum_congr ne

/-- A jet of the divergence has a term for each factor of its monomial. -/
theorem jet_normalDiv (V : σ → MvPolynomial σ ℝ) :
    jet μ (normalDiv t V) = markSum (fun v ν => if v ∈ t then jet ν (V v) else 0) μ := by
  simp only [normalDiv, map_sum, jet_create, markSum, Finset.sum_multiset_map_count]
  --> ⊢ ∑ x ∈ t, ↑(Multiset.count x μ) * (jet (μ.erase x)) (V x) = ∑ m ∈ μ.toFinset, Multiset.count m μ • if m ∈ t then (jet (μ.erase m)) (V m) else 0
  apply Finset.sum_congr_of_eq_on_inter <;> simp +contextual

omit [DecidableEq σ] in
/-- The divergence of the gradient in some variables multiplies each term by its degree in them. -/
theorem normalDiv_pderiv (P : σ → Prop) [DecidablePred P]
    (h : ∀ v, pderiv v p ≠ 0 → (v ∈ t ↔ P v)) :
    normalDiv t (pderiv · p) = scaleJets (·.countP P) p := ext_jet fun μ => by
  --> ⊢ (jet μ) (normalDiv t fun x => (pderiv x) p) = (jet μ) ((scaleJets fun x => ↑(Multiset.countP P x)) p)
  classical
  rw [jet_normalDiv, jet_scaleJets, markSum_congr (G := fun v _ => if P v then jet μ p else 0)]
  --> ⊢ markSum (fun v x => if P v then (jet μ) p else 0) μ = ↑(Multiset.countP P μ) * (jet μ) p
  · generalize jet μ p = c
    --> c : ℝ  ⊢ markSum (fun v x => if P v then c else 0) μ = ↑(Multiset.countP P μ) * c
    induction μ using Multiset.induction <;>
      simp [markSum_cons, Multiset.countP_cons, add_mul, add_comm, *]
  --> ⊢ ∀ (v : σ) (ν : Multiset σ), v ::ₘ ν = μ → (if v ∈ t then (jet ν) ((pderiv v) p) else 0) = if P v then (jet μ) p else 0
  · rintro v ν rfl
    --> v : σ;  ν : Multiset σ
    --> ⊢ (if v ∈ t then (jet ν) ((pderiv v) p) else 0) = if P v then (jet (v ::ₘ ν)) p else 0
    by_cases zero : pderiv v p = 0 <;> simp [jet_cons, *]

end Jellium.Flow

end Flow.Divergence

section Flow.Product

/-! # The jets of a product

By Leibniz's rule, the jet of a product at a monomial is a sum over the ways to split it between the
factors, and by Parseval's identity each of those terms is a sum over lines between them. We define
both sums for any functions, so that they also serve for majorants and for infinite lattices. A
recursion can deal out the variables one at a time, and meet each split only once. -/

open Finset MvPolynomial

namespace Jellium.Flow

variable {σ τ : Type*} {μ α β : Multiset σ} {g g' : Multiset σ → Multiset σ → ℝ}
  {p q : MvPolynomial σ ℝ}

theorem multiset_sup_mem {E : Multiset ℕ} (ne : E ≠ 0) : E.sup ∈ E :=
  have ⟨_, mem, top⟩ := Multiset.exists_max_image id ne
  (Multiset.le_sup mem).antisymm (Multiset.sup_le.2 top) ▸ mem

/-! ## Leibniz's rule -/

/-- The sum over the ways to give each factor of `μ` to one of the arguments of `g`. -/
def leibniz (g : Multiset σ → Multiset σ → ℝ) (μ : Multiset σ) : ℝ :=
  (μ.antidiagonal.map fun s => g s.1 s.2).sum

@[simp] theorem leibniz_zero : leibniz g 0 = g 0 0 := by simp [leibniz]

theorem leibniz_cons (v : σ) : leibniz g (v ::ₘ μ) =
    leibniz (fun α β => g (v ::ₘ α) β) μ + leibniz (fun α β => g α (v ::ₘ β)) μ := by
  simp [leibniz, add_comm]

theorem leibniz_swap : leibniz g μ = leibniz (fun α β => g β α) μ := by
  induction μ using Multiset.induction generalizing g with
  --> ⊢ leibniz g 0 = leibniz (fun α β => g β α) 0
  | empty => simp
  --> v : σ;  ih : ∀ {g : Multiset σ → Multiset σ → ℝ}, leibniz g μ = leibniz (fun α β => g β α) μ
  --> ⊢ leibniz g (v ::ₘ μ) = leibniz (fun α β => g β α) (v ::ₘ μ)
  | cons v μ ih => rw [leibniz_cons, leibniz_cons, add_comm, ih, ih (g := fun α β => g (v ::ₘ α) β)]

theorem leibniz_congr (h : ∀ α β, α + β = μ → g α β = g' α β) : leibniz g μ = leibniz g' μ :=
  congrArg _ (Multiset.map_congr rfl fun _ mem => h _ _ (Multiset.mem_antidiagonal.1 mem))

theorem leibniz_add : leibniz (fun α β => g α β + g' α β) μ = leibniz g μ + leibniz g' μ :=
  Multiset.sum_map_add

theorem exists_of_leibniz_ne_zero (ne : leibniz g μ ≠ 0) : ∃ α β, α + β = μ ∧ g α β ≠ 0 := by
  contrapose! ne
  --> ne : ∀ (α β : Multiset σ), α + β = μ → g α β = 0  ⊢ leibniz g μ = 0
  simpa [leibniz] using leibniz_congr ne

theorem leibniz_map (e : τ → σ) (μ : Multiset τ) :
    leibniz g (μ.map e) = leibniz (fun α β => g (α.map e) (β.map e)) μ := by
  induction μ using Multiset.induction generalizing g <;> simp [leibniz_cons, *]

/-- **Leibniz's rule**, for jets. -/
theorem jet_mul : jet μ (p * q) = leibniz (fun α β => pairing p q α β) μ := by
  induction μ using Multiset.induction generalizing p q <;>
    simp only [leibniz_zero, leibniz_cons, jet_cons, pderiv_mul, map_add, pairing, derivs_cons,
      derivs_zero, jet_zero, *]

/-! ## Lines -/

section Lines

variable {A B A' B' : Multiset σ → σ → ℝ} {S : Finset (Multiset σ)} {t : Finset σ}

/-- The mean dot product of two vector fields, from the jets of their components. -/
noncomputable def lineDot (A B : Multiset σ → σ → ℝ) : ℝ := ∑ᶠ ρ, lineWeight ρ * ∑ᶠ v, A ρ v * B ρ v

theorem lineDot_congr (h : ∀ ρ v, A ρ v * B ρ v = A' ρ v * B' ρ v) :
    lineDot A B = lineDot A' B' := by simp only [lineDot, h]

theorem exists_of_lineDot_ne_zero (ne : lineDot A B ≠ 0) : ∃ ρ v, A ρ v ≠ 0 ∧ B ρ v ≠ 0 := by
  simp only [← mul_ne_zero_iff]
  --> ⊢ ∃ ρ v, A ρ v * B ρ v ≠ 0
  contrapose! ne
  --> ne : ∀ (ρ : Multiset σ) (v : σ), A ρ v * B ρ v = 0  ⊢ lineDot A B = 0
  simp [lineDot, ne]

/-- If one field has finitely many terms, then the sum is finite. -/
theorem lineDot_eq (h : ∀ ρ v, A ρ v ≠ 0 → ρ ∈ S ∧ v ∈ t) :
    lineDot A B = ∑[S] ρ, ∑ v ∈ t, A ρ v * B ρ v := by
  have inner (ρ) : ∑ᶠ v, A ρ v * B ρ v = ∑ v ∈ t, A ρ v * B ρ v :=
    finsum_eq_sum_of_support_subset _ fun v ne => (h ρ v (left_ne_zero_of_mul ne)).2
  simp only [lineDot, inner]
  --> ⊢ ∑ᶠ (ρ : Multiset σ), lineWeight ρ * ∑ v ∈ t, A ρ v * B ρ v = ∑[S] (ρ : Multiset σ), ∑ v ∈ t, A ρ v * B ρ v
  refine finsum_eq_sum_of_support_subset _ fun ρ ne => ?_
  --> ρ : Multiset σ;  ne : ρ ∈ Function.support fun ρ => lineWeight ρ * ∑ v ∈ t, A ρ v * B ρ v  ⊢ ρ ∈ ↑S
  obtain ⟨v, -, ne⟩ := exists_ne_zero_of_sum_ne_zero (right_ne_zero_of_mul ne)
  --> v : σ;  ne : A ρ v * B ρ v ≠ 0
  exact (h ρ v (left_ne_zero_of_mul ne)).1

theorem lineWeight_map {e : σ → τ} (inj : e.Injective) : lineWeight (μ.map e) = lineWeight μ := by
  classical
  induction μ using Multiset.induction <;> simp [lineWeight_cons, Multiset.count_map_eq_count', *]

theorem finsum_lines_map {e : τ → σ} (h : e.Bijective) (f : Multiset σ → ℝ) :
    ∑ᶠ ρ, lineWeight ρ * f ρ = ∑ᶠ ρ, lineWeight ρ * f (.map e ρ) := by
  rw [← finsum_comp (Multiset.map e)
    ⟨Multiset.map_injective h.1, Multiset.map_surjective_of_surjective h.2⟩]
  --> ⊢ ∑ᶠ (i : Multiset τ), lineWeight (Multiset.map e i) * f (Multiset.map e i) = …
  simp only [lineWeight_map h.1]

/-- The names of the variables don't matter. -/
theorem lineDot_map {e : τ → σ} (h : e.Bijective) :
    lineDot A B = lineDot (fun ρ v => A (ρ.map e) (e v)) fun ρ v => B (ρ.map e) (e v) := by
  simp only [lineDot, finsum_lines_map h, ← finsum_comp e h]

theorem pairing_eq_finsum :
    pairing p q α β = ∑ᶠ ρ, lineWeight ρ * (jet (α + ρ) p * jet (β + ρ) q) :=
  have ⟨_, h⟩ := exists_within p
  (h.pairing_eq ..).trans <| .symm <| finsum_eq_sum_of_support_subset _ fun ρ ne => h ρ <|
    derivs_ne_zero_of_le (derivs_ne_zero_of_jet (left_ne_zero_of_mul (right_ne_zero_of_mul ne)))
      le_add_self

/-- The jets of the gradient of a derivative of `p`. -/
noncomputable def gradJets (p : MvPolynomial σ ℝ) (α ρ : Multiset σ) (v : σ) : ℝ :=
  jet (v ::ₘ (α + ρ)) p

theorem Within.of_gradJets (h : Within S p) (ρ v) (ne : gradJets p α ρ v ≠ 0) :
    ρ ∈ S ∧ v ∈ p.vars :=
  ⟨h _ (derivs_ne_zero_of_le (derivs_ne_zero_of_jet ne) (Multiset.cons_add v α ρ ▸ le_add_self)),
    not_imp_comm.1 pderiv_eq_zero_of_notMem_vars (pderiv_ne_zero_of_jet ne (by simp))⟩

/-- The jets of the derivative along a vector field. -/
theorem jet_mkDerivation (V : σ → MvPolynomial σ ℝ) : jet μ (mkDerivation ℝ V p) =
    leibniz (fun α β => lineDot (gradJets p α) fun ρ v => jet (β + ρ) (V v)) μ := by
  obtain ⟨S, h⟩ := exists_within p
  --> S : Finset (Multiset σ);  h : Within S p
  rw [mkDerivation_eq_sum (s := p.vars) fun v out => by simp [pderiv_eq_zero_of_notMem_vars out]]
  --> ⊢ (jet μ) (∑ v ∈ p.vars, V v * (pderiv v) p) = …
  simp only [lineDot_eq h.of_gradJets, map_sum, mul_comm (V _), jet_mul, (h.pderiv _).pairing_eq]
  --> ⊢ ∑ x ∈ p.vars, leibniz (fun α β => ∑[S] (ρ : Multiset σ), (jet (α + ρ)) ((pderiv x) p) * (jet (β + ρ)) (V x)) μ = leibniz (fun α β => ∑[S] (ρ : Multiset σ), ∑ v ∈ p.vars, gradJets p α ρ v * (jet (β + ρ)) (V v)) μ
  simp [leibniz, ← sum_lineSum, gradJets, jet_cons, Multiset.sum_map_sum]

end Lines

/-! ## Splits -/

variable [DecidableEq σ]

/-- To mark a factor and split the rest is to split all, and then mark a factor on the left. -/
theorem markSum_leibniz (g : σ → Multiset σ → Multiset σ → ℝ) :
    markSum (fun v => leibniz (g v)) μ = leibniz (fun α β => markSum (g · · β) α) μ := by
  induction μ using Multiset.induction generalizing g <;>
    simp [markSum_cons, leibniz_cons, markSum_add, leibniz_add, add_assoc, *]

/-- The ways to write a monomial as a product of two. -/
def splits (μ : Multiset σ) : Finset (Multiset σ × Multiset σ) := μ.antidiagonal.toFinset

@[simp] theorem mem_splits {s} : s ∈ splits μ ↔ s.1 + s.2 = μ := by simp [splits]

theorem sum_splits_swap (g : Multiset σ → Multiset σ → ℝ) :
    ∑ s ∈ splits μ, g s.1 s.2 = ∑ s ∈ splits μ, g s.2 s.1 :=
  sum_equiv (.prodComm ..) (by simp [add_comm]) (by simp)

/-- Leibniz's rule for the coefficients of the Hermite products needs each split only once. -/
theorem lineWeight_mul_leibniz : lineWeight μ * leibniz g μ =
    ∑ s ∈ splits μ, lineWeight s.1 * lineWeight s.2 * g s.1 s.2 := by
  induction μ using Multiset.induction generalizing g with
  --> ⊢ lineWeight 0 * leibniz g 0 = ∑ s ∈ splits 0, lineWeight s.1 * lineWeight s.2 * g s.1 s.2
  | empty => simp [splits]
  | cons v μ ih =>
    -- Giving the new `v` to one side weights each split by that side's copies of `v`.
    --> v : σ
    --> ih : ∀ {g : Multiset σ → Multiset σ → ℝ}, lineWeight μ * leibniz g μ = ∑ s ∈ splits μ, lineWeight s.1 * lineWeight s.2 * g s.1 s.2
    --> ⊢ lineWeight (v ::ₘ μ) * leibniz g (v ::ₘ μ) = ∑ s ∈ splits (v ::ₘ μ), …
    have mark (g : Multiset σ → Multiset σ → ℝ) :
        ∑ s ∈ splits μ, lineWeight s.1 * lineWeight s.2 * g (v ::ₘ s.1) s.2 =
          ∑ s ∈ splits (v ::ₘ μ), s.1.count v * (lineWeight s.1 * lineWeight s.2 * g s.1 s.2) := by
      refine sum_of_injOn (fun s => (v ::ₘ s.1, s.2)) (by simp +contextual [Set.InjOn])
        (by simp [Set.MapsTo]) (fun ⟨α, β⟩ mem out => ?_) (by simp [lineWeight_cons, field])
      --> x✝ : Multiset σ × Multiset σ;  α β : Multiset σ;  mem : (α, β) ∈ splits (v ::ₘ μ)
      --> out : (α, β) ∉ (fun s => (v ::ₘ s.1, s.2)) '' ↑(splits μ)
      --> ⊢ ↑(Multiset.count v (α, β).1) * (lineWeight (α, β).1 * lineWeight (α, β).2 * g (α, β).1 (α, β).2) = 0
      rw [Multiset.count_eq_zero.2 fun left => out ?_, Nat.cast_zero, zero_mul]
      --> left : v ∈ (α, β).1  ⊢ (α, β) ∈ (fun s => (v ::ₘ s.1, s.2)) '' ↑(splits μ)
      obtain ⟨α, rfl⟩ := Multiset.exists_cons_of_mem left
      --> mem : (v ::ₘ α, β) ∈ splits (v ::ₘ μ)
      --> out : (v ::ₘ α, β) ∉ (fun s => (v ::ₘ s.1, s.2)) '' ↑(splits μ);  left : v ∈ (v ::ₘ α, β).1
      --> ⊢ (v ::ₘ α, β) ∈ (fun s => (v ::ₘ s.1, s.2)) '' ↑(splits μ)
      simpa using mem
    have other := mark fun α β => g β α
    --> other : ∑ s ∈ splits μ, lineWeight s.1 * lineWeight s.2 * g s.2 (v ::ₘ s.1) = ∑ s ∈ splits (v ::ₘ μ), ↑(Multiset.count v s.1) * (lineWeight s.1 * lineWeight s.2 * g s.2 s.1)
    rw [sum_splits_swap fun α β => lineWeight α * lineWeight β * g β (v ::ₘ α),
      sum_splits_swap fun α β => α.count v * (lineWeight α * lineWeight β * g β α)] at other
    --> other : ∑ s ∈ splits μ, lineWeight s.2 * lineWeight s.1 * g s.1 (v ::ₘ s.2) = ∑ s ∈ splits (v ::ₘ μ), ↑(Multiset.count v s.2) * (lineWeight s.2 * lineWeight s.1 * g s.1 s.2)
    simp only [mul_comm (lineWeight (Prod.snd _))] at other
    -- The copies on both sides add up to the new factor of the factorial.
    --> other : ∑ x ∈ splits μ, lineWeight x.1 * lineWeight x.2 * g x.1 (v ::ₘ x.2) = ∑ x ∈ splits (v ::ₘ μ), ↑(Multiset.count v x.2) * (lineWeight x.1 * lineWeight x.2 * g x.1 x.2)
    rw [lineWeight_cons, leibniz_cons, div_mul_eq_mul_div, mul_add, ih, ih, mark, other,
      ← sum_add_distrib, sum_div]
    --> ⊢ ∑ i ∈ splits (v ::ₘ μ), (↑(Multiset.count v i.1) * (lineWeight i.1 * lineWeight i.2 * g i.1 i.2) + ↑(Multiset.count v i.2) * (lineWeight i.1 * lineWeight i.2 * g i.1 i.2)) / (↑(Multiset.count v μ) + 1) = …
    refine sum_congr rfl fun s mem => ?_
    --> s : Multiset σ × Multiset σ;  mem : s ∈ splits (v ::ₘ μ)
    --> ⊢ (↑(Multiset.count v s.1) * (lineWeight s.1 * lineWeight s.2 * g s.1 s.2) + ↑(Multiset.count v s.2) * (lineWeight s.1 * lineWeight s.2 * g s.1 s.2)) / (↑(Multiset.count v μ) + 1) = …
    rw [← add_mul, ← Nat.cast_add, ← Multiset.count_add, mem_splits.1 mem]
    --> ⊢ ↑(Multiset.count v (v ::ₘ μ)) * … / (↑(Multiset.count v μ) + 1) = …
    simp [field]

/-- The weight that confines a symmetric sum to the half in which `j ≤ i`. -/
def lowerHalf [LinearOrder τ] (i j : τ) : ℝ := if j < i then 2 else if j = i then 1 else 0

/-- A symmetric sum over the splits needs only half of them. -/
theorem sum_splits_halve [LinearOrder τ] (n : Multiset σ → τ) (symm : ∀ α β, g α β = g β α) :
    ∑ s ∈ splits μ, lowerHalf (n s.1) (n s.2) * g s.1 s.2 = ∑ s ∈ splits μ, g s.1 s.2 := by
  rw [← mul_right_inj' two_ne_zero, two_mul, mul_sum]
  --> ⊢ … + ∑ s ∈ splits μ, lowerHalf (n s.1) (n s.2) * g s.1 s.2 = ∑ i ∈ splits μ, 2 * g i.1 i.2
  nth_rw 1 [sum_splits_swap fun α β => lowerHalf (n α) (n β) * g α β, ← sum_add_distrib]
  --> ⊢ ∑ x ∈ splits μ, (lowerHalf (n x.2) (n x.1) * g x.2 x.1 + lowerHalf (n x.1) (n x.2) * g x.1 x.2) = ∑ i ∈ splits μ, 2 * g i.1 i.2
  exact sum_congr rfl (by grind [lowerHalf])

variable {M : Type*} [AddCommMonoid M] {g : Multiset σ → Multiset σ → M}

/-- The sum of `g` over the ways to deal the variables of `μ` out to `α` and `β`, if `α` may take
only those that `β` doesn't have yet. -/
def dealt (g : Multiset σ → Multiset σ → M) (μ α β : Multiset σ) : M :=
  ∑ s ∈ splits μ, if ∀ v ∈ s.1, v ∉ β then g (α + s.1) (β + s.2) else 0

theorem dealt_start : dealt g μ 0 0 = ∑ s ∈ splits μ, g s.1 s.2 := by simp [dealt]

@[simp] theorem dealt_zero : dealt g 0 α β = g α β := by simp [dealt, splits]

/-- The recursion meets each split once, since the copies of a variable go to `α` before `β`. -/
theorem dealt_cons (v : σ) : dealt g (v ::ₘ μ) α β =
    (if v ∈ β then 0 else dealt g μ (v ::ₘ α) β) + dealt g μ α (v ::ₘ β) := by
  have cases : splits (v ::ₘ μ) = (splits μ).image (fun s => (v ::ₘ s.1, s.2)) ∪
      {s ∈ splits μ | v ∉ s.1}.image fun s => (s.1, v ::ₘ s.2) := by
    refine subset_antisymm (fun ⟨a, b⟩ mem => ?_) (by simp +contextual [union_subset_iff,
      image_subset_iff])
    --> x✝ : Multiset σ × Multiset σ;  a b : Multiset σ;  mem : (a, b) ∈ splits (v ::ₘ μ)
    --> ⊢ (a, b) ∈ image (fun s => (v ::ₘ s.1, s.2)) (splits μ) ∪ image (fun s => (s.1, v ::ₘ s.2)) ({s ∈ splits μ | v ∉ s.1})
    rw [mem_splits] at mem
    --> mem : (a, b).1 + (a, b).2 = v ::ₘ μ
    by_cases left : v ∈ a
    --> left : v ∈ a
    · obtain ⟨a, rfl⟩ := Multiset.exists_cons_of_mem left
      --> mem : (v ::ₘ a, b).1 + (v ::ₘ a, b).2 = v ::ₘ μ;  left : v ∈ v ::ₘ a  ⊢ (v ::ₘ a, b) ∈ …
      exact mem_union_left _ (by simpa using mem)
    --> left : v ∉ a
    obtain ⟨b, rfl⟩ := Multiset.exists_cons_of_mem (a := v) (s := b)
      (by simpa [left] using congrArg (v ∈ ·) mem)
    --> mem : (a, v ::ₘ b).1 + (a, v ::ₘ b).2 = v ::ₘ μ  ⊢ (a, v ::ₘ b) ∈ …
    exact mem_union_right _ (by simpa [left] using mem)
  rw [dealt, cases, sum_union (by grind [disjoint_left, Multiset.mem_cons_self]),
    sum_image (by simp +contextual [Set.InjOn]), sum_image (by simp +contextual [Set.InjOn]),
    sum_filter]
  --> ⊢ ((∑ x ∈ splits μ, if ∀ v_1 ∈ (v ::ₘ x.1, x.2).1, v_1 ∉ β then g (α + (v ::ₘ x.1, x.2).1) (β + (v ::ₘ x.1, x.2).2) else 0) + ∑ a ∈ splits μ, if v ∉ a.1 then if ∀ v_1 ∈ (a.1, v ::ₘ a.2).1, v_1 ∉ β then g (α + (a.1, v ::ₘ a.2).1) (β + (a.1, v ::ₘ a.2).2) else 0 else 0) = …
  refine congrArg₂ _ (by split_ifs with mem <;> simp [dealt, mem]) (sum_congr rfl fun s _ => ?_)
  --> s : Multiset σ × Multiset σ;  x✝ : s ∈ splits μ
  --> ⊢ (if v ∉ s.1 then if ∀ v_1 ∈ (s.1, v ::ₘ s.2).1, v_1 ∉ β then g (α + (s.1, v ::ₘ s.2).1) (β + (s.1, v ::ₘ s.2).2) else 0 else 0) = if ∀ v_1 ∈ s.1, v_1 ∉ v ::ₘ β then g (α + s.1) (v ::ₘ β + s.2) else 0
  simp only [Multiset.add_cons, Multiset.cons_add, Multiset.mem_cons]
  --> ⊢ (if v ∉ s.1 then if ∀ v ∈ s.1, v ∉ β then g (α + s.1) (v ::ₘ (β + s.2)) else 0 else 0) = if ∀ v_1 ∈ s.1, ¬(v_1 = v ∨ v_1 ∈ β) then g (α + s.1) (v ::ₘ (β + s.2)) else 0
  grind

theorem dealt_eq_zero (h : ∀ a b, a + b = μ → (∀ v ∈ a, v ∉ β) → g (α + a) (β + b) = 0) :
    dealt g μ α β = 0 :=
  sum_eq_zero fun _ mem => ite_eq_right_iff.2 (h _ _ (mem_splits.1 mem))

/-- Deals a list out to `α` and `β` until `g` doesn't vanish, and returns that value. -/
def firstDeal (g : Multiset σ → Multiset σ → ℕ) : List σ → Multiset σ → Multiset σ → ℕ
  | [], α, β => g α β
  | v :: l, α, β =>
    if firstDeal g l (v ::ₘ α) β = 0 then firstDeal g l α (v ::ₘ β) else firstDeal g l (v ::ₘ α) β

omit [DecidableEq σ] in
/-- That value belongs to some split. -/
theorem exists_firstDeal (g) (l : List σ) (α β) :
    ∃ a b : Multiset σ, a + b = l ∧ firstDeal g l α β = g (α + a) (β + b) := by
  fun_induction firstDeal with
  --> ⊢ ∃ a b, a + b = ↑[] ∧ g α✝ β✝ = g (α✝ + a) (β✝ + b)
  | case1 => exact ⟨0, 0, by simp⟩
  --> v : σ;  h✝ : firstDeal g l✝ (v ::ₘ α✝) β✝ = 0
  --> ih2✝ : ∃ a b, a + b = ↑l✝ ∧ firstDeal g l✝ (v ::ₘ α✝) β✝ = g (v ::ₘ α✝ + a) (β✝ + b)
  --> ih : ∃ a b, a + b = ↑l✝ ∧ firstDeal g l✝ α✝ (v ::ₘ β✝) = g (α✝ + a) (v ::ₘ β✝ + b)
  --> ⊢ ∃ a b, a + b = ↑(v :: l✝) ∧ firstDeal g l✝ α✝ (v ::ₘ β✝) = g (α✝ + a) (β✝ + b)
  | case2 v _ _ _ _ _ ih => exact have ⟨a, b, eq⟩ := ih; ⟨a, v ::ₘ b, by simp [eq]⟩
  --> v : σ;  h✝ : ¬firstDeal g l✝ (v ::ₘ α✝) β✝ = 0
  --> ih : ∃ a b, a + b = ↑l✝ ∧ firstDeal g l✝ (v ::ₘ α✝) β✝ = g (v ::ₘ α✝ + a) (β✝ + b)
  --> ⊢ ∃ a b, a + b = ↑(v :: l✝) ∧ firstDeal g l✝ (v ::ₘ α✝) β✝ = g (α✝ + a) (β✝ + b)
  | case3 v _ _ _ _ ih => exact have ⟨a, b, eq⟩ := ih; ⟨v ::ₘ a, b, by simp [eq]⟩

/-- The search succeeds if any split contributes. -/
theorem firstDeal_ne_zero {g} {l : List σ} (ne : dealt g l α β ≠ 0) : firstDeal g l α β ≠ 0 := by
  induction l generalizing α β with
  --> ne : dealt g (↑[]) α β ≠ 0  ⊢ firstDeal g [] α β ≠ 0
  | nil => simpa [firstDeal] using ne
  | cons v l ih =>
    --> v : σ;  ih : ∀ {α β : Multiset σ}, dealt g (↑l) α β ≠ 0 → firstDeal g l α β ≠ 0
    --> ne : dealt g (↑(v :: l)) α β ≠ 0  ⊢ firstDeal g (v :: l) α β ≠ 0
    rw [← Multiset.cons_coe, dealt_cons] at ne
    --> ne : (if v ∈ β then 0 else dealt g (↑l) (v ::ₘ α) β) + dealt g (↑l) α (v ::ₘ β) ≠ 0
    grind only [firstDeal]

end Jellium.Flow

end Flow.Product

section Flow.Noise

/-! # The algebraic mean is an integral

Integration by parts in one normal variable shows that `mean` is the expectation, and that `tilt`
is a weighting by an exponential. Such weightings determine a distribution. So orthonormal linear
forms are again independent normal variables, and tilted means determine conditional means. -/

open MeasureTheory ProbabilityTheory MvPolynomial Function Real Jellium.Crystal

namespace Jellium.Flow

variable {σ τ ι : Type*} {f g : (σ → ℝ) → ℝ} {p ℓ : MvPolynomial σ ℝ}

/-- The law of independent standard normal variables. -/
noncomputable abbrev noise (σ : Type*) : Measure (σ → ℝ) := .infinitePi fun _ => gaussianReal 0 1

theorem isNormal_coordinate (v : σ) : IsNormal (noise σ) (· v) 1 :=
  ⟨measurable_pi_apply v, zero_le_one, by
    --> ⊢ Measure.map (fun x => x v) (noise σ) = gaussianReal 0 (toNNReal 1)
    simpa using (measurePreserving_eval_infinitePi (fun _ => gaussianReal 0 1) v).map_eq⟩

/-! ## Functions that have all moments -/

/-- Every power of `f` has a mean. -/
@[fun_prop] structure Moderate (f : (σ → ℝ) → ℝ) : Prop where
  measurable : Measurable f
  integrable_pow (n : ℕ) : Integrable (fun ω => f ω ^ n) (noise σ)

namespace Moderate

theorem integrable (hf : Moderate f) : Integrable f (noise σ) := by simpa using hf.2 1

@[fun_prop] theorem const (c : ℝ) : Moderate fun _ : σ → ℝ => c := ⟨measurable_const, by simp⟩

@[fun_prop] theorem pow (hf : Moderate f) (n : ℕ) : Moderate fun ω => f ω ^ n :=
  ⟨hf.1.pow_const n, fun _ => by simpa only [← pow_mul] using hf.2 _⟩

theorem memLp (hf : Moderate f) : MemLp f 2 (noise σ) :=
  (memLp_two_iff_integrable_sq hf.1.aestronglyMeasurable).2 (hf.2 2)

@[fun_prop] theorem mul (hf : Moderate f) (hg : Moderate g) : Moderate fun ω => f ω * g ω :=
  ⟨hf.1.mul hg.1, fun n => by
    --> ⊢ Integrable (fun ω => (f ω * g ω) ^ n) (noise σ)
    simpa only [mul_pow, Pi.mul_def] using (hf.pow n).memLp.integrable_mul (hg.pow n).memLp⟩

@[fun_prop] theorem add (hf : Moderate f) (hg : Moderate g) : Moderate fun ω => f ω + g ω :=
  ⟨hf.1.add hg.1, fun n => by
    --> ⊢ Integrable (fun ω => (f ω + g ω) ^ n) (noise σ)
    simpa only [add_pow] using integrable_finsetSum _ fun _ _ => integrable (by fun_prop)⟩

@[fun_prop] theorem neg (hf : Moderate f) : Moderate fun ω => -f ω := by
  simpa using (const (-1)).mul hf

@[fun_prop] theorem sum {f : ι → (σ → ℝ) → ℝ} (s : Finset ι) (h : ∀ i, Moderate (f i)) :
    Moderate fun ω => ∑ i ∈ s, f i ω :=
  Finset.sum_fn s f ▸ Finset.sum_induction f Moderate (fun _ _ => add) (const 0) fun i _ => h i

theorem mono (hg : Moderate g) (hf : Measurable f) (le : ∀ ω, ‖f ω‖ ≤ ‖g ω‖) : Moderate f :=
  ⟨hf, fun n => (hg.2 n).mono (by fun_prop) (.of_forall fun ω => by grw [norm_pow, norm_pow, le])⟩

theorem of_bounded (hf : Measurable f) {c : ℝ} (le : ∀ ω, ‖f ω‖ ≤ c) : Moderate f :=
  (const c).mono hf fun ω => (le ω).trans (le_abs_self c)

end Moderate

/-- A polynomial as a random variable. -/
noncomputable def draw (p : MvPolynomial σ ℝ) (ω : σ → ℝ) : ℝ := MvPolynomial.eval ω p

/-- A polynomial has all its moments. -/
@[fun_prop] theorem moderate_draw (p : MvPolynomial σ ℝ) : Moderate (draw p) := by
  change Moderate (MvPolynomial.eval · p)
  induction p using MvPolynomial.induction_on with
  --> c : ℝ  ⊢ Moderate fun x => (MvPolynomial.eval x) (C c)
  | C c => simpa using .const c
  --> q : MvPolynomial σ ℝ;  hp : Moderate fun x => (MvPolynomial.eval x) p
  --> hq : Moderate fun x => (MvPolynomial.eval x) q  ⊢ Moderate fun x => (MvPolynomial.eval x) (p + q)
  | add p q hp hq => simpa using hp.add hq
  --> v : σ;  hp : Moderate fun x => (MvPolynomial.eval x) p
  --> ⊢ Moderate fun x => (MvPolynomial.eval x) (p * X v)
  | mul_X p v hp => simpa using hp.mul ⟨by fun_prop, (isNormal_coordinate v).integrable_pow⟩

@[fun_prop] theorem measurable_draw (p : MvPolynomial σ ℝ) : Measurable (draw p) :=
  (moderate_draw p).1

/-- The mean of a polynomial with the weight `f`. -/
noncomputable def Moderate.weigh (h : Moderate f) : MvPolynomial σ ℝ →ₗ[ℝ] ℝ where
  toFun p := ∫ ω, f ω * draw p ω ∂noise σ
  map_add' p q := by
    --> ⊢ ∫ (ω : σ → ℝ), f ω * draw (p + q) ω ∂noise σ = ∫ (ω : σ → ℝ), f ω * draw p ω ∂noise σ + ∫ (ω : σ → ℝ), f ω * draw q ω ∂noise σ
    rw [← integral_add (h.mul (moderate_draw p)).integrable (h.mul (moderate_draw q)).integrable]
    --> ⊢ ∫ (ω : σ → ℝ), f ω * draw (p + q) ω ∂noise σ = ∫ (a : σ → ℝ), f a * draw p a + f a * draw q a ∂noise σ
    simp [draw, mul_add]
  map_smul' c p := by simp [draw, mul_left_comm, integral_const_mul]

/-- To draw a substitution, draw the variables' images first. -/
theorem draw_algHom (φ : MvPolynomial τ ℝ →ₐ[ℝ] MvPolynomial σ ℝ) (p : MvPolynomial τ ℝ)
    (ω : σ → ℝ) : draw (φ p) ω = draw p fun v => draw (φ (X v)) ω :=
  AlgHom.congr_fun (aeval_unique ((aeval ω).comp φ)) p

/-- Polynomials in different variables are independent. -/
theorem indepFun_draw {κ : Type*} [Finite ι] [Finite κ] {p : ι → MvPolynomial σ ℝ}
    {q : κ → MvPolynomial σ ℝ} {S : Set σ} (hp : ∀ i, p i ∈ supported ℝ S)
    (hq : ∀ j, q j ∈ supported ℝ Sᶜ) :
    IndepFun (fun ω i => draw (p i) ω) (fun ω j => draw (q j) ω) (noise σ) := by
  classical
  cases nonempty_fintype ι
  --> val✝ : Fintype ι
  cases nonempty_fintype κ
  --> val✝ : Fintype κ
  refine indepFun_of_dependsOn _ (S := .biUnion .univ (vars <| p ·))
    (S' := .biUnion .univ (vars <| q ·)) (by fun_prop) (by fun_prop) ?_ ?_ ?_
  --> ⊢ DependsOn (fun ω i => draw (p i) ω) ↑(Finset.univ.biUnion fun x => (p x).vars)
  iterate 2 exact fun _ _ same => funext fun i =>
    eval₂Hom_congr' rfl (fun v hv _ => same v (by simpa using ⟨i, hv⟩)) rfl
  --> ⊢ Disjoint (Finset.univ.biUnion fun x => (p x).vars) (Finset.univ.biUnion fun x => (q x).vars)
  simpa [Finset.disjoint_left] using fun v i hi j hj =>
    mem_supported.1 (hq j) hj (mem_supported.1 (hp i) hi)

/-! ## Integration by parts -/

section Stein

variable [DecidableEq σ]

/-- The algebraic derivative is the true one. -/
theorem hasDerivAt_draw (v : σ) (p : MvPolynomial σ ℝ) (ω : σ → ℝ) (t : ℝ) :
    HasDerivAt (fun t => draw p (update ω v t)) (draw (pderiv v p) (update ω v t)) t := by
  unfold draw
  --> ⊢ HasDerivAt (fun t => (MvPolynomial.eval (update ω v t)) p) ((MvPolynomial.eval (update ω v t)) ((pderiv v) p)) t
  induction p using MvPolynomial.induction_on with
  --> c : ℝ
  --> ⊢ HasDerivAt (fun t => (MvPolynomial.eval (update ω v t)) (C c)) ((MvPolynomial.eval (update ω v t)) ((pderiv v) (C c))) t
  | C c => simpa using hasDerivAt_const t c
  --> q : MvPolynomial σ ℝ
  --> hp : HasDerivAt (fun t => (MvPolynomial.eval (update ω v t)) p) ((MvPolynomial.eval (update ω v t)) ((pderiv v) p)) t
  --> hq : HasDerivAt (fun t => (MvPolynomial.eval (update ω v t)) q) ((MvPolynomial.eval (update ω v t)) ((pderiv v) q)) t
  --> ⊢ HasDerivAt (fun t => (MvPolynomial.eval (update ω v t)) (p + q)) ((MvPolynomial.eval (update ω v t)) ((pderiv v) (p + q))) t
  | add p q hp hq => simpa using hp.fun_add hq
  | mul_X p w hp =>
    --> w : σ
    --> hp : HasDerivAt (fun t => (MvPolynomial.eval (update ω v t)) p) ((MvPolynomial.eval (update ω v t)) ((pderiv v) p)) t
    --> ⊢ HasDerivAt (fun t => (MvPolynomial.eval (update ω v t)) (p * X w)) ((MvPolynomial.eval (update ω v t)) ((pderiv v) (p * X w))) t
    rw [pderiv_mul]
    --> ⊢ HasDerivAt … ((MvPolynomial.eval (update ω v t)) ((pderiv v) p * X w + p * (pderiv v) (X w))) t
    rcases eq_or_ne w v with rfl | ne
    --> hp : HasDerivAt (fun t => (MvPolynomial.eval (update ω w t)) p) ((MvPolynomial.eval (update ω w t)) ((pderiv w) p)) t
    --> ⊢ HasDerivAt (fun t => (MvPolynomial.eval (update ω w t)) (p * X w)) ((MvPolynomial.eval (update ω w t)) ((pderiv w) p * X w + p * (pderiv w) (X w))) t
    · simpa using hp.fun_mul (hasDerivAt_id t)
    --> ne : w ≠ v
    · simpa [ne] using hp.mul_const (ω w)

/-- One variable may be drawn again. -/
theorem map_update (v : σ) :
    ((noise σ).prod (gaussianReal 0 1)).map (fun x => update x.1 v x.2) = noise σ := by
  refine Measure.eq_infinitePi _ fun s t ht => ?_
  --> s : Finset σ;  t : σ → Set ℝ;  ht : ∀ (i : σ), MeasurableSet (t i)
  --> ⊢ (Measure.map (fun x => update x.1 v x.2) ((noise σ).prod (gaussianReal 0 1))) ((↑s).pi t) = ∏ i ∈ s, (gaussianReal 0 1) (t i)
  have split : (fun x : _ × _ => update x.1 v x.2) ⁻¹' Set.pi s t =
      Set.pi (s.erase v) t ×ˢ {x | v ∈ s → x ∈ t v} := by
    ext
    --> x✝ : (σ → ℝ) × ℝ
    --> ⊢ x✝ ∈ (fun x => update x.1 v x.2) ⁻¹' (↑s).pi t ↔ x✝ ∈ (↑(s.erase v)).pi t ×ˢ {x | v ∈ s → x ∈ t v}
    simp only [Set.mem_preimage, Set.mem_pi, Set.mem_prod]
    --> ⊢ (∀ i ∈ ↑s, update x✝.1 v x✝.2 i ∈ t i) ↔ (∀ i ∈ ↑(s.erase v), x✝.1 i ∈ t i) ∧ x✝.2 ∈ {x | v ∈ s → x ∈ t v}
    grind
  --> split : (fun x => update x.1 v x.2) ⁻¹' (↑s).pi t = (↑(s.erase v)).pi t ×ˢ {x | v ∈ s → x ∈ t v}
  rw [Measure.map_apply measurable_update' (.pi s.countable_toSet fun i _ => ht i), split,
    Measure.prod_prod, Measure.infinitePi_pi _ fun i _ => ht i]
  --> ⊢ (∏ i ∈ s.erase v, (gaussianReal 0 1) (t i)) * (gaussianReal 0 1) {x | v ∈ s → x ∈ t v} = ∏ i ∈ s, (gaussianReal 0 1) (t i)
  by_cases hv : v ∈ s <;> simp [hv, Finset.prod_erase_mul]

/-- **Integration by parts** against any function `f`, whose partial derivative is `g`. -/
theorem integral_mul_create (v : σ) (p : MvPolynomial σ ℝ) (hf : Moderate f) (hg : Moderate g)
    (deriv : ∀ ω t, HasDerivAt (fun t => f (update ω v t)) (g (update ω v t)) t) :
    ∫ ω, f ω * draw (create v p) ω ∂noise σ = ∫ ω, g ω * draw p ω ∂noise σ := by
  -- Draw the variable `v` again, and integrate over it first. That leaves the case of one variable.
  have again : MeasurePreserving _ _ _ := ⟨measurable_update', map_update v⟩
  --> again : MeasurePreserving (fun p => update p.1 v p.2) ((noise σ).prod (gaussianReal 0 1)) (noise σ)
  have joint {F} (hF : Moderate F) := again.integrable_comp_of_integrable hF.integrable
  --> joint : ∀ {F : (σ → ℝ) → ℝ}, Moderate F → Integrable (F ∘ fun p => update p.1 v p.2) ((noise σ).prod (gaussianReal 0 1))
  have fubini {F} (hF : Moderate F) :
      ∫ ω, F ω ∂noise σ = ∫ ω, ∫ t, F (update ω v t) ∂gaussianReal 0 1 ∂noise σ :=
    (again.hasLaw.integral_comp hF.integrable.1).symm.trans (integral_prod _ (joint hF))
  have h₀ := hf.mul (moderate_draw p)
  --> h₀ : Moderate fun ω => f ω * draw p ω
  have h₁ := (moderate_draw (X v)).mul h₀
  --> h₁ : Moderate fun ω => draw (X v) ω * (f ω * draw p ω)
  have h₂ := hg.mul (moderate_draw p)
  --> h₂ : Moderate fun ω => g ω * draw p ω
  have h₃ := hf.mul (moderate_draw (pderiv v p))
  --> h₃ : Moderate fun ω => f ω * draw ((pderiv v) p) ω
  have stein := (fubini h₁).trans <| .trans (integral_congr_ae ?_) (fubini (h₂.add h₃)).symm
  --> stein : ∫ (ω : σ → ℝ), draw (X v) ω * (f ω * draw p ω) ∂noise σ = ∫ (ω : σ → ℝ), g ω * draw p ω + f ω * draw ((pderiv v) p) ω ∂noise σ
  · rw [integral_add h₂.integrable h₃.integrable] at stein
    --> stein : … = ∫ (a : σ → ℝ), g a * draw p a ∂noise σ + ∫ (a : σ → ℝ), f a * draw ((pderiv v) p) a ∂noise σ
    rw [← sub_eq_of_eq_add stein, ← integral_sub h₁.integrable h₃.integrable]
    --> ⊢ … = ∫ (a : σ → ℝ), draw (X v) a * (f a * draw p a) - f a * draw ((pderiv v) p) a ∂noise σ
    simp [draw, create_apply, mul_sub, mul_left_comm]
  --> ⊢ (fun ω => ∫ (t : ℝ), draw (X v) (update ω v t) * (f (update ω v t) * draw p (update ω v t)) ∂gaussianReal 0 1) =ᵐ[noise σ] fun a => ∫ (t : ℝ), g (update a v t) * draw p (update a v t) + f (update a v t) * draw ((pderiv v) p) (update a v t) ∂gaussianReal 0 1
  filter_upwards [(joint h₀).prod_right_ae, (joint h₁).prod_right_ae,
    (joint (h₂.add h₃)).prod_right_ae] with ω h₀ h₁ h₂
  --> ω : σ → ℝ
  --> h₀ : Integrable (fun y => ((fun ω => f ω * draw p ω) ∘ fun p => update p.1 v p.2) (ω, y)) (gaussianReal 0 1)
  --> h₁ : Integrable (fun y => ((fun ω => draw (X v) ω * (f ω * draw p ω)) ∘ fun p => update p.1 v p.2) (ω, y)) (gaussianReal 0 1)
  --> h₂ : Integrable (fun y => ((fun ω => g ω * draw p ω + f ω * draw ((pderiv v) p) ω) ∘ fun p => update p.1 v p.2) (ω, y)) (gaussianReal 0 1)
  --> ⊢ … = ∫ (t : ℝ), g (update ω v t) * draw p (update ω v t) + f (update ω v t) * draw ((pderiv v) p) (update ω v t) ∂gaussianReal 0 1
  have normal : IsNormal (gaussianReal 0 1) id 1 := ⟨measurable_id, zero_le_one, by simp⟩
  simpa [draw] using normal.integral_mul_comp
    (fun t => (deriv ω t).fun_mul (hasDerivAt_draw v p ω t)) h₀ (by simpa [draw] using h₁) h₂

end Stein

/-! ## Linear forms -/

/-- The linear combinations of the variables. -/
noncomputable def linearForms (σ : Type*) : Submodule ℝ (MvPolynomial σ ℝ) := .span ℝ (Set.range X)

theorem X_mem_linearForms (v : σ) : X v ∈ linearForms σ := Submodule.subset_span ⟨v, rfl⟩

/-- The coefficients of a linear form. -/
noncomputable def slopes (ℓ : MvPolynomial σ ℝ) (v : σ) : ℝ := mean (pderiv v ℓ)

theorem pderiv_linearForm (hℓ : ℓ ∈ linearForms σ) (v : σ) : pderiv v ℓ = C (slopes ℓ v) := by
  classical
  obtain ⟨c, rfl⟩ := Finsupp.mem_span_range_iff_exists_finsupp.1 hℓ
  --> c : σ →₀ ℝ;  hℓ : (c.sum fun i a => a • X i) ∈ linearForms σ
  --> ⊢ (pderiv v) (c.sum fun i a => a • X i) = C (slopes (c.sum fun i a => a • X i) v)
  by_cases zero : c v = 0 <;> simp [slopes, Finsupp.sum, Pi.single_apply, zero, C_eq_smul_one]

/-- Shifting commutes with differentiation. -/
theorem pderiv_tilt_comm (h : σ → ℝ) (v : σ) (p : MvPolynomial σ ℝ) :
    pderiv v (tilt h p) = tilt h (pderiv v p) := by
  induction p using MvPolynomial.induction_on with
  --> c : ℝ  ⊢ (pderiv v) ((tilt h) (C c)) = (tilt h) ((pderiv v) (C c))
  | C c => simp
  --> q : MvPolynomial σ ℝ;  hp : (pderiv v) ((tilt h) p) = (tilt h) ((pderiv v) p)
  --> hq : (pderiv v) ((tilt h) q) = (tilt h) ((pderiv v) q)
  --> ⊢ (pderiv v) ((tilt h) (p + q)) = (tilt h) ((pderiv v) (p + q))
  | add p q hp hq => simp [hp, hq]
  | mul_X p w hp =>
    --> w : σ;  hp : (pderiv v) ((tilt h) p) = (tilt h) ((pderiv v) p)
    --> ⊢ (pderiv v) ((tilt h) (p * X w)) = (tilt h) ((pderiv v) (p * X w))
    simp only [map_mul, pderiv_mul, map_add, hp]
    --> ⊢ (tilt h) ((pderiv v) p) * (tilt h) (X w) + (tilt h) p * (pderiv v) ((tilt h) (X w)) = (tilt h) ((pderiv v) p) * (tilt h) (X w) + (tilt h) p * (tilt h) ((pderiv v) (X w))
    rcases eq_or_ne w v with rfl | ne <;> simp [tilt, pderiv_X_of_ne, *]

/-- Under a tilted mean, a creation operator is just a number. -/
theorem mean_tilt_create (h : σ → ℝ) (v : σ) (p : MvPolynomial σ ℝ) :
    mean (tilt h (create v p)) = h v * mean (tilt h p) := by
  rw [create_apply, map_sub, ← pderiv_tilt_comm]
  --> ⊢ mean ((tilt h) (X v * p) - (pderiv v) ((tilt h) p)) = h v * mean ((tilt h) p)
  simp [tilt, add_mul, mean_X_mul]

/-- A linear form is a normal variable, and has its Laplace transform. -/
theorem integral_exp_draw (hℓ : ℓ ∈ linearForms σ) :
    ∫ ω, exp (draw ℓ ω) ∂noise σ = exp (mean (ℓ * ℓ) / 2) := by
  classical
  obtain ⟨c, rfl⟩ := Finsupp.mem_span_range_iff_exists_finsupp.1 hℓ
  --> c : σ →₀ ℝ;  hℓ : (c.sum fun i a => a • X i) ∈ linearForms σ
  --> ⊢ ∫ (ω : σ → ℝ), rexp (draw (c.sum fun i a => a • X i) ω) ∂noise σ = rexp (mean ((c.sum fun i a => a • X i) * c.sum fun i a => a • X i) / 2)
  have := (iIndepFun_infinitePi (P := fun _ => gaussianReal 0 1)
    fun v => measurable_const_mul (c v)).mgf_sum (t := 1) (by fun_prop) c.support
  --> this : mgf (∑ i ∈ c.support, fun ω => c i * ω i) (Measure.infinitePi fun x => gaussianReal 0 1) 1 = ∏ i ∈ c.support, mgf (fun ω => c i * ω i) (Measure.infinitePi fun x => gaussianReal 0 1) 1
  have each (v : σ) :=
    mgf_gaussianReal ⟨(measurable_pi_apply v).aemeasurable, (isNormal_coordinate v).map_eq⟩
  --> each : ∀ (v : σ) (t : ℝ), mgf (fun x => x v) (noise σ) t = rexp (0 * t + ↑(toNNReal 1) * t ^ 2 / 2)
  simp only [mgf_const_mul, each] at this
  --> this : … = ∏ x ∈ c.support, rexp (0 * (c x * 1) + ↑(toNNReal 1) * (c x * 1) ^ 2 / 2)
  simpa +contextual [mgf, draw, Finsupp.sum, Finset.sum_mul, mean_X_mul, Pi.single_apply, sq,
    Finset.sum_div, exp_sum] using this

theorem moderate_exp_draw (hℓ : ℓ ∈ linearForms σ) : Moderate fun ω => exp (draw ℓ ω) :=
  ⟨by fun_prop, fun n => by
    --> ⊢ Integrable (fun ω => rexp (draw ℓ ω) ^ n) (noise σ)
    simpa [draw, exp_nat_mul] using Integrable.of_integral_ne_zero
      ((integral_exp_draw (nsmul_mem hℓ n)).trans_ne (exp_ne_zero _))⟩

/-- An exponential weight shifts the variables (Cameron and Martin). -/
theorem integral_exp_mul_draw (hℓ : ℓ ∈ linearForms σ) (p : MvPolynomial σ ℝ) :
    ∫ ω, exp (draw ℓ ω) * draw p ω ∂noise σ =
    exp (mean (ℓ * ℓ) / 2) * mean (tilt (slopes ℓ) p) := by
  classical
  have weighted (p) := (moderate_exp_draw hℓ).mul (moderate_draw p)
  --> weighted : ∀ (p : MvPolynomial σ ℝ), Moderate fun ω => rexp (draw ℓ ω) * draw p ω
  induction p using create_induction with
  --> c : ℝ
  --> ⊢ ∫ (ω : σ → ℝ), rexp (draw ℓ ω) * draw (C c) ω ∂noise σ = rexp (mean (ℓ * ℓ) / 2) * mean ((tilt (slopes ℓ)) (C c))
  | const c => simp [← integral_exp_draw hℓ, draw, integral_mul_const]
  | add p q hp hq =>
    --> q : MvPolynomial σ ℝ
    --> hp : ∫ (ω : σ → ℝ), rexp (draw ℓ ω) * draw p ω ∂noise σ = rexp (mean (ℓ * ℓ) / 2) * mean ((tilt (slopes ℓ)) p)
    --> hq : ∫ (ω : σ → ℝ), rexp (draw ℓ ω) * draw q ω ∂noise σ = rexp (mean (ℓ * ℓ) / 2) * mean ((tilt (slopes ℓ)) q)
    --> ⊢ ∫ (ω : σ → ℝ), rexp (draw ℓ ω) * draw (p + q) ω ∂noise σ = rexp (mean (ℓ * ℓ) / 2) * mean ((tilt (slopes ℓ)) (p + q))
    rw [map_add, map_add, mul_add, ← hp, ← hq,
      ← integral_add (weighted p).integrable (weighted q).integrable]
    --> ⊢ … = ∫ (a : σ → ℝ), rexp (draw ℓ a) * draw p a + rexp (draw ℓ a) * draw q a ∂noise σ
    simp [draw, mul_add]
  | create v p hp =>
    --> v : σ
    --> hp : ∫ (ω : σ → ℝ), rexp (draw ℓ ω) * draw p ω ∂noise σ = rexp (mean (ℓ * ℓ) / 2) * mean ((tilt (slopes ℓ)) p)
    --> ⊢ ∫ (ω : σ → ℝ), rexp (draw ℓ ω) * draw ((create v) p) ω ∂noise σ = rexp (mean (ℓ * ℓ) / 2) * mean ((tilt (slopes ℓ)) ((create v) p))
    rw [integral_mul_create v p (moderate_exp_draw hℓ) (weighted _)
      fun ω t => (hasDerivAt_draw v ℓ ω t).exp,
      mean_tilt_create, mul_left_comm, ← hp, ← integral_const_mul]
    --> ⊢ ∫ (ω : σ → ℝ), rexp (draw ℓ ω) * draw ((pderiv v) ℓ) ω * draw p ω ∂noise σ = ∫ (a : σ → ℝ), slopes ℓ v * (rexp (draw ℓ a) * draw p a) ∂noise σ
    simp [pderiv_linearForm hℓ, draw, mul_assoc, mul_left_comm]

/-- **The algebraic mean is the expectation.** -/
theorem integral_draw (p : MvPolynomial σ ℝ) : ∫ ω, draw p ω ∂noise σ = mean p := by
  simpa [draw, slopes, tilt] using integral_exp_mul_draw (zero_mem _) p

theorem mean_le_mean {q : MvPolynomial σ ℝ} (le : ∀ ω, MvPolynomial.eval ω p ≤ q.eval ω) :
    mean p ≤ mean q := by
  simpa only [integral_draw] using
    integral_mono (moderate_draw p).integrable (moderate_draw q).integrable le

/-! ## Laplace transforms -/

/-- A Laplace transform that exists everywhere determines the distribution. -/
theorem identDistrib_of_laplace [Fintype ι] {Ω Ω' : Type*} [MeasurableSpace Ω] [MeasurableSpace Ω']
    {μ : Measure Ω} {ν : Measure Ω'} [IsFiniteMeasure μ] [IsFiniteMeasure ν] {x : Ω → ι → ℝ}
    {y : Ω' → ι → ℝ} (hx : Measurable x) (hy : Measurable y)
    (int : ∀ t, Integrable (fun ω => exp (t ⬝ᵥ x ω)) μ)
    (eq : ∀ t, ∫ ω, exp (t ⬝ᵥ x ω) ∂μ = ∫ ω, exp (t ⬝ᵥ y ω) ∂ν) : IdentDistrib x y μ ν := by
  classical
  refine ⟨hx.aemeasurable, hy.aemeasurable, Measure.ext_of_charFunDual (funext fun L => ?_)⟩
  --> L : StrongDual ℝ (ι → ℝ)  ⊢ charFunDual (Measure.map x μ) L = charFunDual (Measure.map y ν) L
  obtain ⟨t, ht⟩ : ∃ t, ∀ z, L z = t ⬝ᵥ z :=
    ⟨_, fun z => (L.toLinearMap.pi_apply_eq_sum_univ z).trans (dotProduct_comm z _)⟩
  have all : integrableExpSet (t ⬝ᵥ x ·) μ = .univ :=
    Set.eq_univ_of_forall fun s => by simpa [integrableExpSet] using int (s • t)
  have mass : μ.real .univ = ν.real .univ := by simpa using eq 0
  rw [charFunDual_apply, charFunDual_apply, integral_map hx.aemeasurable (by fun_prop),
    integral_map hy.aemeasurable (by fun_prop)]
  --> ⊢ ∫ (x_1 : Ω), Complex.exp (↑(L (x x_1)) * Complex.I) ∂μ = ∫ (x : Ω'), Complex.exp (↑(L (y x)) * Complex.I) ∂ν
  simpa [complexMGF, ht, mul_comm] using eqOn_complexMGF_of_mgf' (X := (t ⬝ᵥ x ·)) (μ := μ)
    (Y := (t ⬝ᵥ y ·)) (μ' := ν) (x := .I) (funext fun s => by simpa [mgf] using eq (s • t))
    (by simpa [measureReal_eq_zero_iff] using mass.congr_left (z := 0)) (by simp [all])

theorem dotProduct_draw [Fintype ι] (t : ι → ℝ) (z : ι → MvPolynomial σ ℝ) (ω : σ → ℝ) :
    t ⬝ᵥ (fun i => draw (z i) ω) = draw (∑ i, t i • z i) ω := by
  simp [draw, dotProduct]

/-- The `z i` are orthonormal linear forms. -/
structure IsFrame [DecidableEq ι] (z : ι → MvPolynomial σ ℝ) : Prop where
  linear (i : ι) : z i ∈ linearForms σ
  mean_mul (i j : ι) : mean (z i * z j) = if i = j then 1 else 0

theorem isFrame_X [DecidableEq σ] : IsFrame (X : σ → MvPolynomial σ ℝ) :=
  ⟨X_mem_linearForms, by simp [mean_X_mul, Pi.single_apply, apply_ite mean, eq_comm]⟩

/-- Orthonormal linear forms are independent standard normal variables. -/
theorem IsFrame.measurePreserving [DecidableEq ι] {z : ι → MvPolynomial σ ℝ} (h : IsFrame z) :
    MeasurePreserving (fun ω i => draw (z i) ω) (noise σ) (noise ι) := by
  refine ⟨by fun_prop,
    IsProjectiveLimit.unique (fun I => ?_) (Measure.isProjectiveLimit_infinitePi _)⟩
  --> I : Finset ι
  --> ⊢ Measure.map I.restrict (Measure.map (fun ω i => draw (z i) ω) (noise σ)) = Measure.pi fun i => gaussianReal 0 1
  have linear (t : I → ℝ) := (linearForms σ).sum_smul_mem (t := .univ) t fun i _ => h.linear i
  --> linear : ∀ (t : ↥I → ℝ), ∑ i, t i • z ↑i ∈ linearForms σ
  have law :=
    identDistrib_of_laplace (μ := noise σ) (ν := noise I) (x := fun ω (i : I) => draw (z i) ω)
      (y := fun ω i => draw (X i) ω) (by fun_prop) (by fun_prop) (fun t => ?_) fun t => ?_
  --> law : IdentDistrib (fun ω i => draw (z ↑i) ω) (fun ω i => draw (X i) ω) (noise σ) (noise ↥I)
  · rw [Measure.map_map (by fun_prop) (by fun_prop)]
    --> ⊢ Measure.map (I.restrict ∘ fun ω i => draw (z i) ω) (noise σ) = Measure.pi fun i => gaussianReal 0 1
    exact law.map_eq.trans (by simp [draw, Measure.infinitePi_eq_pi])
  --> t : ↥I → ℝ  ⊢ Integrable (fun ω => rexp (t ⬝ᵥ fun i => draw (z ↑i) ω)) (noise σ)
  all_goals simp only [dotProduct_draw]
  --> ⊢ Integrable (fun ω => rexp (draw (∑ i, t i • z ↑i) ω)) (noise σ)
  · exact (moderate_exp_draw (linear t)).integrable
  --> ⊢ ∫ (ω : σ → ℝ), rexp (draw (∑ i, t i • z ↑i) ω) ∂noise σ = ∫ (ω : ↥I → ℝ), rexp (draw (∑ i, t i • X i) ω) ∂noise ↥I
  · rw [integral_exp_draw (linear t),
      integral_exp_draw (Submodule.sum_smul_mem _ _ fun i _ => X_mem_linearForms i)]
    --> ⊢ rexp (mean ((∑ i, t i • z ↑i) * ∑ i, t i • z ↑i) / 2) = rexp (mean ((∑ i, t i • X i) * ∑ i, t i • X i) / 2)
    simp [Finset.sum_mul_sum, h.mean_mul, isFrame_X.mean_mul]

/-- If no tilt along the linear forms `z` gives `p` a mean, then no function of them does. -/
theorem integral_mul_eq_zero_of_tilt [Fintype ι] {z : ι → MvPolynomial σ ℝ}
    (hz : ∀ i, z i ∈ linearForms σ) (h : ∀ t : ι → ℝ, mean (tilt (slopes (∑ i, t i • z i)) p) = 0)
    {F : (ι → ℝ) → ℝ} (meas : Measurable F) (hF : Moderate fun ω => F fun i => draw (z i) ω) :
    ∫ ω, (F fun i => draw (z i) ω) * draw p ω ∂noise σ = 0 := by
  -- Write `p` as a difference of two densities.
  let μ (c : ℝ) := (noise σ).withDensity fun ω => .ofReal ((draw p ω + c) ^ 2)
  have square (c) := ((moderate_draw p).add (.const c)).pow 2
  --> square : ∀ (c : ℝ), Moderate fun ω => (draw p ω + c) ^ 2
  have finite (c) : IsFiniteMeasure (μ c) :=
    isFiniteMeasure_withDensity_ofReal (square c).integrable.2
  have difference {f} (hf : Moderate f) :
      ∫ ω, f ω ∂μ 4⁻¹ - ∫ ω, f ω ∂μ (-4⁻¹) = ∫ ω, f ω * draw p ω ∂noise σ := by
    iterate 2 rw [integral_withDensity_eq_integral_toReal_smul (by fun_prop) (by simp)]
    --> ⊢ ∫ (x : σ → ℝ), (ENNReal.ofReal ((draw p x + 4⁻¹) ^ 2)).toReal • f x ∂noise σ - ∫ (x : σ → ℝ), (ENNReal.ofReal ((draw p x + -4⁻¹) ^ 2)).toReal • f x ∂noise σ = …
    simp only [ENNReal.toReal_ofReal (sq_nonneg _), smul_eq_mul]
    --> ⊢ ∫ (x : σ → ℝ), (draw p x + 4⁻¹) ^ 2 * f x ∂noise σ - ∫ (x : σ → ℝ), (draw p x + -4⁻¹) ^ 2 * f x ∂noise σ = …
    rw [← integral_sub ((square _).mul hf).integrable ((square _).mul hf).integrable]
    --> ⊢ ∫ (a : σ → ℝ), (draw p a + 4⁻¹) ^ 2 * f a - (draw p a + -4⁻¹) ^ 2 * f a ∂noise σ = …
    exact congrArg _ (funext fun _ => by ring)
  -- Under both, the forms have the same Laplace transform, and so the same distribution.
  have linear (t : ι → ℝ) := (linearForms σ).sum_smul_mem (t := .univ) t fun i _ => hz i
  --> linear : ∀ (t : ι → ℝ), ∑ i, t i • z i ∈ linearForms σ
  rw [← difference hF, sub_eq_zero]
  --> ⊢ ∫ (ω : σ → ℝ), F fun i => draw (z i) ω ∂μ 4⁻¹ = ∫ (ω : σ → ℝ), F fun i => draw (z i) ω ∂μ (-4⁻¹)
  refine ((identDistrib_of_laplace (by fun_prop) (by fun_prop) ?_ ?_).comp meas).integral_eq
  --> ⊢ ∀ (t : ι → ℝ), Integrable (fun ω => rexp (t ⬝ᵥ fun i => draw (z i) ω)) (μ 4⁻¹)
  all_goals intro t; simp only [dotProduct_draw]
  --> t : ι → ℝ  ⊢ Integrable (fun ω => rexp (draw (∑ i, t i • z i) ω)) (μ 4⁻¹)
  · rw [integrable_withDensity_iff (by fun_prop) (by simp)]
    --> ⊢ Integrable (fun x => rexp (draw (∑ i, t i • z i) x) * (ENNReal.ofReal ((draw p x + 4⁻¹) ^ 2)).toReal) (noise σ)
    simpa [sq_nonneg] using ((moderate_exp_draw (linear t)).mul (square _)).integrable
  --> t : ι → ℝ
  --> ⊢ ∫ (ω : σ → ℝ), rexp (draw (∑ i, t i • z i) ω) ∂μ 4⁻¹ = ∫ (ω : σ → ℝ), rexp (draw (∑ i, t i • z i) ω) ∂μ (-4⁻¹)
  · rw [← sub_eq_zero, difference (moderate_exp_draw (linear t)),
      integral_exp_mul_draw (linear t), h, mul_zero]

end Jellium.Flow

end Flow.Noise

section Flow.Symmetry

/-! # Symmetries of polynomials in the noise of a lattice

Each site has two standard normal vectors. The translations and the point group of the lattice act
on polynomials in their coordinates, and preserve the mean. -/

open MvPolynomial Matrix Jellium.Crystal

namespace Jellium.Flow

variable {d : ℕ} {a : Fin d → Point d} {A : Site d →+ Site d} {G : Matrix (Fin d) (Fin d) ℝ}

/-- A coordinate of the noise: `ξ` for `true`, and `ζ` for `false`. -/
abbrev Var (d : ℕ) := Site d × Bool × Fin d

/-- A polynomial in the noise. -/
abbrev Poly (d : ℕ) := MvPolynomial (Var d) ℝ

/-- Moves a polynomial from the origin to the site `i`. -/
noncomputable def shift (i : Site d) : Poly d →ₐ[ℝ] Poly d := rename fun v => (i + v.1, v.2)

theorem shiftVar_injective (i : Site d) : (fun v : Var d => (i + v.1, v.2)).Injective :=
  (add_right_injective i).prodMap Function.injective_id

@[simp] theorem shift_X (i : Site d) (v : Var d) : shift i (X v) = X (i + v.1, v.2) := rename_X ..

@[simp] theorem shift_zero (p : Poly d) : shift 0 p = p :=
  AlgHom.congr_fun (φ₂ := .id ℝ _) (algHom_ext (by simp)) p

@[simp] theorem shift_shift (i j : Site d) (p : Poly d) :
    shift i (shift j p) = shift (i + j) p := by
  simp [shift, Function.comp_def, add_assoc]

@[simp] theorem mean_shift (i : Site d) (p : Poly d) : mean (shift i p) = mean p :=
  mean_rename (shiftVar_injective i) p

theorem pderiv_shift (i : Site d) (v : Var d) (p : Poly d) :
    pderiv (i + v.1, v.2) (shift i p) = shift i (pderiv v p) :=
  pderiv_rename (shiftVar_injective i) v p

/-- The orthogonal matrix `G` permutes the sites of the lattice `a` according to `A`. -/
structure IsTurn (a : Fin d → Point d) (A : Site d →+ Site d) (G : Matrix (Fin d) (Fin d) ℝ) :
    Prop where
  bijective : Function.Bijective A
  orthogonal : Gᵀ * G = 1
  sitePos_eq (i : Site d) : (sitePos a (A i)).ofLp = G *ᵥ sitePos a i

/-- Moves the noise of each site `i` to `A i`, and turns it by `G`. -/
noncomputable def turn (A : Site d →+ Site d) (G : Matrix (Fin d) (Fin d) ℝ) :
    Poly d →ₐ[ℝ] Poly d :=
  aeval fun v => ∑ l, G l v.2.2 • X (A v.1, v.2.1, l)

@[simp] theorem turn_X (v : Var d) : turn A G (X v) = ∑ l, G l v.2.2 • X (A v.1, v.2.1, l) :=
  aeval_X ..

theorem turn_shift (i : Site d) (p : Poly d) : turn A G (shift i p) = shift (A i) (turn A G p) :=
  AlgHom.congr_fun (φ₁ := (turn A G).comp (shift i)) (φ₂ := (shift (A i)).comp (turn A G))
    (algHom_ext (by simp)) p

theorem norm_eq_of_orthogonal (hG : Gᵀ * G = 1) {x y : Point d} (eq : y.ofLp = G *ᵥ x) :
    ‖y‖ = ‖x‖ := by
  simp only [norm_eq_sqrt_real_inner, EuclideanSpace.inner_eq_star_dotProduct, star_trivial]
  --> ⊢ √(y.ofLp ⬝ᵥ y.ofLp) = √(x.ofLp ⬝ᵥ x.ofLp)
  rw [eq, dotProduct_mulVec, ← mulVec_transpose, mulVec_mulVec, hG, one_mulVec]

namespace IsTurn

variable (h : IsTurn a A G)
include h

theorem norm_eq (i : Site d) : ‖sitePos a (A i)‖ = ‖sitePos a i‖ :=
  norm_eq_of_orthogonal h.orthogonal (h.sitePos_eq i)

theorem sum_mul (k k' : Fin d) : ∑ l, G l k * G l k' = if k = k' then 1 else 0 :=
  congrFun₂ h.orthogonal k k'

/-- The gradient turns like a vector. -/
theorem turn_pderiv (v : Var d) (p : Poly d) :
    turn A G (pderiv v p) = ∑ l, G l v.2.2 • pderiv (A v.1, v.2.1, l) (turn A G p) := by
  induction p using MvPolynomial.induction_on with
  --> c : ℝ
  --> ⊢ (turn A G) ((pderiv v) (C c)) = ∑ l, G l v.2.2 • (pderiv (A v.1, v.2.1, l)) ((turn A G) (C c))
  | C c => simp
  --> p q : MvPolynomial (Var d) ℝ
  --> hp : (turn A G) ((pderiv v) p) = ∑ l, G l v.2.2 • (pderiv (A v.1, v.2.1, l)) ((turn A G) p)
  --> hq : (turn A G) ((pderiv v) q) = ∑ l, G l v.2.2 • (pderiv (A v.1, v.2.1, l)) ((turn A G) q)
  --> ⊢ (turn A G) ((pderiv v) (p + q)) = ∑ l, G l v.2.2 • (pderiv (A v.1, v.2.1, l)) ((turn A G) (p + q))
  | add p q hp hq => simp [hp, hq, Finset.sum_add_distrib]
  | mul_X p w hp =>
    --> p : MvPolynomial (Var d) ℝ;  w : Var d
    --> hp : (turn A G) ((pderiv v) p) = ∑ l, G l v.2.2 • (pderiv (A v.1, v.2.1, l)) ((turn A G) p)
    --> ⊢ (turn A G) ((pderiv v) (p * X w)) = ∑ l, G l v.2.2 • (pderiv (A v.1, v.2.1, l)) ((turn A G) (p * X w))
    have hw : turn A G (pderiv v (X w)) =
        ∑ l, G l v.2.2 • pderiv (A v.1, v.2.1, l) (turn A G (X w)) := by
      simp [Pi.single_apply, Prod.ext_iff, h.bijective.1.eq_iff, ite_and, smul_smul,
        ← Finset.sum_smul, h.sum_mul, apply_ite (turn A G), eq_comm (a := w.2.2)]
    simp only [map_mul, pderiv_mul, map_add, hp, hw, smul_add, Finset.sum_add_distrib,
      Finset.sum_mul, Finset.mul_sum, smul_mul_assoc, mul_smul_comm]

theorem turn_create (v : Var d) (p : Poly d) :
    turn A G (create v p) = ∑ l, G l v.2.2 • create (A v.1, v.2.1, l) (turn A G p) := by
  simp [create_apply, h.turn_pderiv, smul_sub, Finset.sum_mul]

/-- A turn preserves the mean, since it takes creation operators to creation operators. -/
theorem mean_turn (p : Poly d) : mean (turn A G p) = mean p := by
  induction p using create_induction <;> simp [h.turn_create, *]

end IsTurn

end Jellium.Flow

end Flow.Symmetry

section Flow.Field

/-! # A polynomial of the noise as a trial state

The displacement of the origin is a polynomial `m` in the nearby noise `ζ`, plus `s ξ`.
All the correlations come from `ζ`. We call `s ξ` the *independent noise*, since it moves only its
own particle. It keeps the density bounded, even where `m` folds. -/

open MeasureTheory ProbabilityTheory MvPolynomial Function Matrix Jellium.Crystal
open scoped RealInnerProductSpace

namespace Jellium.Flow

variable {d : ℕ} {σ : Type*} {a : Fin d → Point d} {m U : Fin d → Poly d} {s r T : ℝ}
  {A : Site d →+ Site d} {G : Matrix (Fin d) (Fin d) ℝ}

/-- The random point whose coordinates are the polynomials `x`. -/
noncomputable def drawPoint (x : Fin d → MvPolynomial σ ℝ) (ω : σ → ℝ) : Point d :=
  .toLp 2 fun k => draw (x k) ω

@[fun_prop] theorem measurable_drawPoint (x : Fin d → MvPolynomial σ ℝ) :
    Measurable (drawPoint x) := by
  unfold drawPoint
  --> ⊢ Measurable fun ω => WithLp.toLp 2 fun k => draw (x k) ω
  fun_prop

/-- A normal vector has a bounded density. -/
theorem IsFrame.hasBoundedDensity {z : Fin d → MvPolynomial σ ℝ} (h : IsFrame z) (hs : s ≠ 0) :
    HasBoundedDensity (noise σ) fun ω => s • drawPoint z ω := by
  have line : gaussianReal 0 1 ≤ volume := by
    rw [gaussianReal_of_var_ne_zero _ one_ne_zero]
    --> ⊢ ℙ.withDensity (gaussianPDF 0 1) ≤ ℙ
    refine (withDensity_mono (.of_forall fun t => ENNReal.ofReal_le_one.2 ?_)).trans_eq
      withDensity_one
    --> t : ℝ  ⊢ gaussianPDFReal 0 1 t ≤ 1
    exact (mul_le_of_le_one_right (by positivity) (by simp [neg_div, div_nonneg, sq_nonneg])).trans
      (inv_le_one_of_one_le₀ (Real.one_le_sqrt.2 (by simp; /-> ⊢ 1 ≤ 2 * Real.pi -/ linarith [Real.pi_gt_three])))
  have cube : noise (Fin d) ≤ volume := fun S => by
    --> S : Set (Fin d → ℝ)  ⊢ (noise (Fin d)) S ≤ ℙ S
    rw [noise, Measure.infinitePi_eq_pi, volume_pi, Measure.pi_def fun _ => volume]
    --> ⊢ (Measure.pi fun x => gaussianReal 0 1) S ≤ ((OuterMeasure.pi fun i => ℙ.toOuterMeasure).toMeasure ⋯) S
    refine le_trans (OuterMeasure.le_pi.2 (fun t _ => ?_) S) (le_toMeasure_apply ..)
    --> t : Fin d → Set ℝ;  x✝ : (Set.univ.pi t).Nonempty
    --> ⊢ (Measure.pi fun x => gaussianReal 0 1).toOuterMeasure (Set.univ.pi t) ≤ ∏ i, ℙ.toOuterMeasure (t i)
    exact (Measure.pi_pi ..).trans_le (Finset.prod_le_prod fun k _ => line _)
  refine ⟨by fun_prop, _, le_of_le_of_eq ?_ (Measure.map_addHaar_smul volume hs)⟩
  --> ⊢ Measure.map (fun ω => s • drawPoint z ω) (noise σ) ≤ Measure.map (fun x => s • x) ℙ
  rw [← (PiLp.volume_preserving_toLp _).map_eq, Measure.map_map (by fun_prop) (by fun_prop)]
  --> ⊢ Measure.map (fun ω => s • drawPoint z ω) (noise σ) ≤ Measure.map ((fun x => s • x) ∘ WithLp.toLp 2) ℙ
  exact (Measure.map_map (by fun_prop) h.measurePreserving.1).ge.trans
    (Measure.map_mono (f := (s • ·) ∘ WithLp.toLp 2) (h.measurePreserving.2.trans_le cube)
      (by fun_prop))

/-! ## The field and its symmetries -/

/-- The displacements of all sites, if that of the origin is `U`. -/
noncomputable def drawField (U : Fin d → Poly d) (ω : Var d → ℝ) (i : Site d) : Point d :=
  drawPoint (fun k => shift i (U k)) ω

@[fun_prop] theorem measurable_drawField (U : Fin d → Poly d) : Measurable (drawField U) := by
  unfold drawField
  --> ⊢ Measurable fun ω i => drawPoint (fun k => (shift i) (U k)) ω
  fun_prop

/-- A linear substitution that preserves the mean preserves the whole distribution. -/
theorem identDistrib_drawField (φ : Poly d →ₐ[ℝ] Poly d) (linear : ∀ v, φ (X v) ∈ linearForms _)
    (same : ∀ p, mean (φ p) = mean p) :
    IdentDistrib (fun ω i => drawPoint (fun k => φ (shift i (U k))) ω) (drawField U) (noise _)
    (noise _) := by
  have frame : IsFrame fun v => φ (X v) := ⟨linear, by simp [← map_mul, same, isFrame_X.mean_mul]⟩
  simp only [drawPoint, draw_algHom φ (shift _ _)]
  --> ⊢ IdentDistrib (fun ω i => WithLp.toLp 2 fun k => draw ((shift i) (U k)) fun v => draw (φ (X v)) ω) (drawField U) (noise (Var d)) (noise (Var d))
  exact (frame.measurePreserving.hasLaw.identDistrib .id).comp (measurable_drawField U)

/-- The field looks the same from every site. -/
theorem drawField_stationary (U : Fin d → Poly d) (j : Site d) :
    IdentDistrib (fun ω i => drawField U ω (j + i)) (drawField U) (noise _) (noise _) := by
  simpa only [shift_shift, drawField] using
    identDistrib_drawField (shift j) (by simp [X_mem_linearForms]) (mean_shift j)

/-- The polynomials `m` transform like a vector. -/
def IsCovariant (A : Site d →+ Site d) (G : Matrix (Fin d) (Fin d) ℝ) (m : Fin d → Poly d) : Prop :=
  ∀ k, turn A G (m k) = ∑ l, G l k • m l

/-- A covariant field looks the same after a turn. -/
theorem IsCovariant.identDistrib (hU : IsCovariant A G U) (h : IsTurn a A G) : IdentDistrib
    (fun ω i => .toLp 2 (Gᵀ *ᵥ drawField U ω (A i))) (drawField U) (noise _) (noise _) := by
  convert identDistrib_drawField (turn A G) (fun v => ?_) h.mean_turn using 3
  --> x✝¹ : Var d → ℝ;  x✝ : Site d
  --> ⊢ WithLp.toLp 2 (Gᵀ *ᵥ (drawField U x✝¹ (A x✝)).ofLp) = drawPoint (fun k => (turn A G) ((shift x✝) (U k))) x✝¹
  · ext k
    --> k : Fin d  ⊢ (WithLp.toLp 2 …).ofLp k = (drawPoint … x✝¹).ofLp k
    simp [drawField, drawPoint, turn_shift, hU k, draw, mulVec, dotProduct]
  --> v : Var d  ⊢ (turn A G) (X v) ∈ linearForms (Var d)
  · exact turn_X v ▸ Submodule.sum_smul_mem _ _ fun _ _ => X_mem_linearForms _

theorem shift_mem_supported {p : Poly d} {S S' : Set (Var d)} (h : p ∈ supported ℝ S) {i : Site d}
    (sub : ∀ v ∈ S, (i + v.1, v.2) ∈ S') : shift i p ∈ supported ℝ S' :=
  mem_supported.2 fun _ hv =>
    have ⟨v, hv, eq⟩ := mem_vars_rename _ p hv
    eq ▸ sub v (mem_supported.1 h hv)

/-! ## The state -/

/-- The polynomials `m`, plus independent noise of size `s`. -/
noncomputable def noisy (m : Fin d → Poly d) (s : ℝ) (k : Fin d) : Poly d :=
  m k + s • X (0, true, k)

theorem IsCovariant.noisy (h : IsCovariant A G m) (s : ℝ) : IsCovariant A G (noisy m s) :=
  fun k => by simp [Flow.noisy, h k, Finset.sum_add_distrib, Finset.smul_sum, smul_comm s]

/-- `m` uses only `ζ` within the distance `r`, and with the noise `s` it has a kinetic energy of at
most `T`. -/
structure IsFlow (a : Fin d → Point d) (m : Fin d → Poly d) (s r T : ℝ) : Prop where
  noise_pos : 0 < s
  radius_nonneg : 0 ≤ r
  near (k : Fin d) : m k ∈ supported ℝ {v : Var d | ‖sitePos a v.1‖ ≤ r ∧ v.2.1 = false}
  kineticLe {N : ℕ} (x : Fin N → Site d) :
    Injective x → KineticLe (noise _) (drawField (noisy m s) · ∘ x) (N * T)

namespace IsFlow

variable (h : IsFlow a m s r T)
include h

theorem noisy_near (k : Fin d) : noisy m s k ∈ supported ℝ {v : Var d | ‖sitePos a v.1‖ ≤ r} :=
  add_mem (supported_mono (fun _ => And.left) (h.near k))
    (Subalgebra.smul_mem _ (by simp [h.radius_nonneg]) s)

theorem shift_mem (i : Site d) (k : Fin d) :
    shift i (m k) ∈ supported ℝ {v : Var d | v.2.1 = false} :=
  shift_mem_supported (h.near k) fun _ => And.right

/-- Sites that are more than `2 * r` apart share no noise, so they are independent. -/
theorem isLocalField :
    IsLocalField (noise _) (drawField (noisy m s)) {i | ‖sitePos a i‖ ≤ 2 * r} := by
  refine ⟨measurable_drawField _, drawField_stationary _, fun {K} x y far => ?_⟩
  --> K : ℕ;  x y : Fin K → Site d;  far : ∀ (k l : Fin K), x k - y l ∉ {i | ‖(sitePos a) i‖ ≤ 2 * r}
  --> ⊢ (fun x_1 => drawField (noisy m s) x_1 ∘ x) ⟂ᵢ[noise (Var d)] fun x => drawField (noisy m s) x ∘ y
  have meas : Measurable fun (z : Fin K × Fin d → ℝ) j => WithLp.toLp 2 fun k => z (j, k) := by
    fun_prop
  have apart (j l) (v : Site d) (hv : ‖sitePos a v‖ ≤ r) : ¬‖sitePos a (y j + v - x l)‖ ≤ r :=
    fun hl => far l j (by simpa [add_sub_right_comm, two_mul] using norm_sub_le_of_le hv hl)
  have indep := indepFun_draw (S := {v : Var d | ∃ j, ‖sitePos a (v.1 - x j)‖ ≤ r})
    (fun j : Fin K × Fin d =>
      shift_mem_supported (i := x j.1) (h.noisy_near j.2) fun v hv => ⟨j.1, by simpa using hv⟩)
    fun j : Fin K × Fin d =>
      shift_mem_supported (i := y j.1) (h.noisy_near j.2) fun v hv ⟨l, hl⟩ => apart j.1 l v.1 hv hl
  --> indep : (fun ω i => draw ((shift (x i.1)) (noisy m s i.2)) ω) ⟂ᵢ[noise (Var d)] fun ω j => draw ((shift (y j.1)) (noisy m s j.2)) ω
  exact (indep.comp meas meas :)

/-- A bond has a bounded density, thanks to the independent noise of one end. -/
theorem hasBoundedDensity {i j : Site d} (ne : i ≠ j) :
    HasBoundedDensity (noise _) fun ω => drawField (noisy m s) ω i - drawField (noisy m s) ω j := by
  have frame : IsFrame fun k => (X (i, true, k) : Poly d) :=
    ⟨fun _ => X_mem_linearForms _, by simp [isFrame_X.mean_mul]⟩
  have rest (j k) : shift j (m k) ∈ supported ℝ {v : Var d | v.2.1 = false ∨ v.1 ≠ i} :=
    supported_mono (fun _ => .inl) (h.shift_mem j k)
  have indep := (indepFun_draw (q := fun k => X (i, true, k)) (fun k => sub_mem (rest i k)
    (add_mem (rest j k) (Subalgebra.smul_mem (x := X (j, true, k)) _ (by simp [ne.symm]) s)))
    (by simp)).comp (WithLp.measurable_toLp 2 _) ((WithLp.measurable_toLp 2 _).const_smul s)
  --> indep : (WithLp.toLp 2 ∘ fun ω i_1 => draw ((shift i) (m i_1) - ((shift j) (m i_1) + s • X (j, true, i_1))) ω) ⟂ᵢ[noise (Site d × Bool × Fin d)] (s • WithLp.toLp 2) ∘ fun ω j => draw (X (i, true, j)) ω
  convert (frame.hasBoundedDensity h.noise_pos.ne').indep_add (by fun_prop) indep using 2
  --> x✝ : Var d → ℝ
  --> ⊢ drawField (noisy m s) x✝ i - drawField (noisy m s) x✝ j = (WithLp.toLp 2 ∘ fun ω i_1 => draw ((shift i) (m i_1) - ((shift j) (m i_1) + s • X (j, true, i_1))) ω) x✝ + s • drawPoint (fun k => X (i, true, k)) x✝
  ext
  --> i✝ : Fin d  ⊢ (drawField (noisy m s) x✝ i - drawField (noisy m s) x✝ j).ofLp i✝ = (… + …).ofLp i✝
  simp [drawField, drawPoint, noisy, draw, add_sub_right_comm]

/-- **A flow is a trial state** of the crystal, in which sites are independent beyond `2 * r`. -/
theorem isCrystalState :
    IsCrystalState (noise _) (drawField (noisy m s)) {i | ‖sitePos a i‖ ≤ 2 * r} T :=
  ⟨h.isLocalField, fun _ _ => h.hasBoundedDensity, h.kineticLe⟩

end IsFlow

end Jellium.Flow

end Flow.Field

section Flow.Kinetic

/-! # The kinetic energy of a flow, without inverting it

The kinetic energy is an eighth of the mean square of the score, the gradient of the logarithm of
the density. We can't find the density of a flow, but we don't need to.

Take a polynomial vector field on the noise that moves each particle by its own `ξ`. Write its
divergence as that of a gradient in `ξ`, by dividing each term by its degree in `ξ`. As far as the
gradients of test functions can tell, that gradient is minus the score, and so it is at least as
large. A whole cluster of factors `ξ` thus pays only for its symmetric part. -/

open MeasureTheory MvPolynomial Finset Jellium.Crystal

namespace Jellium.Flow

variable {d N : ℕ} {σ ι κ : Type*} {s T c : ℝ}

/-! ## Finitely many particles -/

section Finite

variable {x Y : Fin N → Fin d → MvPolynomial σ ℝ} {F : Config d N → ℝ} {t t' : Finset σ}
  {V W : σ → MvPolynomial σ ℝ}

theorem moderate_wave (hF : IsWave F) : Moderate fun ω => F fun i => drawPoint (x i) ω :=
  .of_bounded (hF.smooth.continuous.measurable.comp (by fun_prop))
    fun _ => hF.bddCont.2.choose_spec _

/-- The mean of a polynomial, times a test function of the configuration `x`. -/
noncomputable def testMean (x : Fin N → Fin d → MvPolynomial σ ℝ) (hF : IsWave F) :
    MvPolynomial σ ℝ →ₗ[ℝ] ℝ :=
  (moderate_wave (x := x) hF).weigh

/-- **Integration by parts in the noise.** -/
theorem testMean_create (hF : IsWave F) (v p) : testMean x hF (create v p) =
    ∑ i, ∑ k, testMean x (hF.partialDeriv (axis i k)) (p * pderiv v (x i k)) := by
  classical
  have basis (y : Config d N) : ∑ i, ∑ k, y i k • axis i k = y := by
    ext j l
    --> j : Fin N;  l : Fin d  ⊢ ((∑ i, ∑ k, (y i).ofLp k • axis i k) j).ofLp l = (y j).ofLp l
    simp [axis, Pi.single_apply, apply_ite]
  have term (e p) := (moderate_wave (x := x) (hF.partialDeriv e)).mul (moderate_draw p)
  --> term : ∀ (e : Config d N) (p : MvPolynomial σ ℝ), Moderate fun ω => (fderiv ℝ F fun i => drawPoint (x i) ω) e * draw p ω
  have parts := integral_mul_create v p (moderate_wave (x := x) hF)
    (.sum univ fun i => .sum univ fun k => term (axis i k) (pderiv v (x i k))) fun ω t =>
    ((hasFDerivAt_of_smooth hF.smooth _).comp_hasDerivAt t <|
      (HasDerivAt.fun_sum fun i _ => .fun_sum fun k _ =>
        (hasDerivAt_draw v (x i k) ω t).smul_const (axis i k)).congr_of_eventuallyEq
      (.of_forall fun _ => (basis _).symm)).congr_deriv (by simp [mul_comm])
  --> parts : ∫ (ω : σ → ℝ), (F fun i => drawPoint (x i) ω) * draw ((create v) p) ω ∂noise σ = ∫ (ω : σ → ℝ), (∑ i, ∑ i_1, (fderiv ℝ F fun i => drawPoint (x i) ω) (axis i i_1) * draw ((pderiv v) (x i i_1)) ω) * draw p ω ∂noise σ
  rw [← Fintype.sum_prod_type']
  --> ⊢ (testMean x hF) ((create v) p) = ∑ x_1, (testMean x ⋯) (p * (pderiv v) (x x_1.1 x_1.2))
  refine parts.trans (.trans ?_ (integral_finsetSum _ fun _ _ => (term ..).integrable))
  --> ⊢ ∫ (ω : σ → ℝ), (∑ i, ∑ i_1, (fderiv ℝ F fun i => drawPoint (x i) ω) (axis i i_1) * draw ((pderiv v) (x i i_1)) ω) * draw p ω ∂noise σ = ∫ (a : σ → ℝ), ∑ i, (fun ω => (fun x => (fderiv ℝ F x) (axis i.1 i.2)) fun i => drawPoint (x i) ω) a * draw (p * (pderiv v) (x i.1 i.2)) a ∂noise σ
  simp only [Fintype.sum_prod_type, sum_mul, draw, mul_comm p, map_mul, mul_assoc]

/-- If the field `V` moves each coordinate by its own noise `ξ`, and `W` has the same divergence,
then the velocities that `W` gives bound the kinetic energy. -/
theorem kineticLe_of_normalDiv {ξ : Fin N → Fin d → σ} (hs : s ≠ 0)
    (own : ∀ i k j l, pderiv (ξ i k) (x j l) = if i = j ∧ k = l then s • 1 else 0)
    (hV : ∀ i k, ∑ v ∈ t, V v * pderiv v (x i k) = X (ξ i k))
    (hW : ∀ i k, ∑ v ∈ t', W v * pderiv v (x i k) = s • Y i k)
    (same : normalDiv t V = normalDiv t' W) (le : ∑ i, ∑ k, mean (Y i k ^ 2) ≤ 8 * T) :
    KineticLe (noise σ) (fun ω i => drawPoint (x i) ω) T := by
  intro f hf
  --> f : Config d N → ℝ;  hf : IsWave f
  --> ⊢ ∫ (ω : σ → ℝ), (-laplace f ((fun ω i => drawPoint (x i) ω) ω) - gradSq f ((fun ω i => drawPoint (x i) ω) ω)) / 2 ∂noise σ ≤ T
  have first (i k) := hf.partialDeriv (axis i k)
  --> first : ∀ (i : Fin N) (k : Fin d), IsWave fun x => (fderiv ℝ f x) (axis i k)
  have second (i k) := (first i k).partialDeriv (axis i k)
  -- Integrate `f` against both divergences. So its Laplacian has the same mean as `Y · ∇f`.
  --> second : ∀ (i : Fin N) (k : Fin d), IsWave fun x => (fderiv ℝ (fun x => (fderiv ℝ f x) (axis i k)) x) (axis i k)
  have score : ∑ i, ∑ k, testMean x (second i k) 1 = ∑ i, ∑ k, testMean x (first i k) (Y i k) := by
    have noise (i k) : testMean x (first i k) (X (ξ i k)) = s * testMean x (second i k) 1 := by
      simpa [create_apply, own, ite_and, apply_ite] using
        testMean_create (x := x) (first i k) (ξ i k) 1
    have := congrArg (testMean x hf) same
    --> this : (testMean x hf) (normalDiv t V) = (testMean x hf) (normalDiv t' W)
    simp only [normalDiv, map_sum, testMean_create, t.sum_comm, t'.sum_comm] at this
    --> this : ∑ x_1, ∑ y, ∑ x_2 ∈ t, (testMean x ⋯) (V x_2 * (pderiv x_2) (x x_1 y)) = ∑ x_1, ∑ y, ∑ x_2 ∈ t', (testMean x ⋯) (W x_2 * (pderiv x_2) (x x_1 y))
    simpa only [← map_sum, hV, hW, noise, map_smul, smul_eq_mul, ← mul_sum, mul_right_inj' hs]
      using this
  -- Complete the square of `∇f + Y / 2`.
  have each (i k) : -testMean x (first i k) (Y i k) - mean (Y i k ^ 2) / 4 ≤
      ∫ ω, fderiv ℝ f (fun i => drawPoint (x i) ω) (axis i k) ^ 2 ∂noise σ := by
    have slope := moderate_wave (x := x) (first i k)
    --> slope : Moderate fun ω => (fderiv ℝ f fun i => drawPoint (x i) ω) (axis i k)
    have mixed := (slope.mul (moderate_draw (Y i k))).neg.integrable
    --> mixed : Integrable (fun ω => -((fderiv ℝ f fun i => drawPoint (x i) ω) (axis i k) * draw (Y i k) ω)) (noise σ)
    have square := (moderate_draw (Y i k ^ 2)).integrable.div_const 4
    --> square : Integrable (fun x => draw (Y i k ^ 2) x / 4) (noise σ)
    refine le_trans ?_ (integral_mono (mixed.sub square) (slope.integrable_pow 2) fun ω => ?_)
    --> ⊢ … ≤ ∫ (x_1 : σ → ℝ), ((fun ω => -(… * draw (Y i k) ω)) - fun x => draw (Y i k ^ 2) x / 4) x_1 ∂noise σ
    · simp [integral_sub mixed square, integral_neg, integral_div, integral_draw, testMean,
        Moderate.weigh]
    --> ω : σ → ℝ
    --> ⊢ ((fun ω => -(… * draw (Y i k) ω)) - fun x => draw (Y i k ^ 2) x / 4) ω ≤ (fderiv ℝ f fun i => drawPoint (x i) ω) (axis i k) ^ 2
    · have (y z : ℝ) : -(y * z) - z ^ 2 / 4 ≤ y ^ 2 := by linarith [sq_nonneg (y + z / 2)]
      simpa only [Pi.sub_apply, draw, map_pow] using this _ _
  have curve (i k) := (moderate_wave (x := x) (second i k)).neg.integrable
  --> curve : ∀ (i : Fin N) (k : Fin d), Integrable (fun ω => -(fderiv ℝ (fun x => (fderiv ℝ f x) (axis i k)) fun i => drawPoint (x i) ω) (axis i k)) (noise σ)
  have slope (i k) := (moderate_wave (x := x) (first i k)).integrable_pow 2
  --> slope : ∀ (i : Fin N) (k : Fin d), Integrable (fun ω => (fderiv ℝ f fun i => drawPoint (x i) ω) (axis i k) ^ 2) (noise σ)
  simp only [laplace, gradSq, ← sum_neg_distrib, ← sum_sub_distrib, integral_div,
    ← Fintype.sum_prod_type']
  --> ⊢ (∫ (a : σ → ℝ), ∑ x_1, (-(fderiv ℝ (fun x => (fderiv ℝ f x) (axis x_1.1 x_1.2)) fun i => drawPoint (x i) a) (axis x_1.1 x_1.2) - (fderiv ℝ f fun i => drawPoint (x i) a) (axis x_1.1 x_1.2) ^ 2) ∂noise σ) / 2 ≤ T
  rw [integral_finsetSum _ fun _ _ => (curve ..).sub' (slope ..)]
  --> ⊢ (∑ i, ∫ (a : σ → ℝ), -(fderiv ℝ (fun x => (fderiv ℝ f x) (axis i.1 i.2)) fun i => drawPoint (x i) a) (axis i.1 i.2) - … (axis i.1 i.2) ^ 2 ∂noise σ) / 2 ≤ T
  simp only [integral_sub (curve ..) (slope ..), integral_neg, Fintype.sum_prod_type]
  --> ⊢ (∑ x_1, ∑ x_2, (-∫ (a : σ → ℝ), (fderiv ℝ (fun x => (fderiv ℝ f x) (axis x_1 x_2)) fun i => drawPoint (x i) a) (axis x_1 x_2) ∂noise σ - ∫ (a : σ → ℝ), … (axis x_1 x_2) ^ 2 ∂noise σ)) / 2 ≤ T
  grw [← each]
  --> ⊢ (∑ x_1, ∑ x_2, (… - (-(testMean x ⋯) (Y x_1 x_2) - mean (Y x_1 x_2 ^ 2) / 4))) / 2 ≤ T
  simp only [sum_sub_distrib, sum_neg_distrib, ← sum_div, ← score]
  --> ⊢ (-∑ x_1, ∑ x_2, … - (-∑ i, ∑ k, (testMean x ⋯) 1 - (∑ i, ∑ i_1, mean (Y i i_1 ^ 2)) / 4)) / 2 ≤ T
  simp [testMean, Moderate.weigh, draw]
  --> ⊢ (∑ i, ∑ i_1, mean (Y i i_1 ^ 2)) / 4 / 2 ≤ T
  linarith

end Finite

/-! ## Sums over the monomials of a lattice -/

/-- Every finite sum of `F` is at most `c`. -/
def SumLe (F : ι → ℝ) (c : ℝ) : Prop := ∀ S : Finset ι, ∑ i ∈ S, F i ≤ c

namespace SumLe

variable {F G : ι → ℝ}

theorem comp (h : SumLe F c) {e : κ → ι} (inj : e.Injective) : SumLe (F ∘ e) c :=
  fun S => by simpa using h (S.map ⟨e, inj⟩)

theorem add {c'} (hF : SumLe F c) (hG : SumLe G c') : SumLe (F + G) (c + c') :=
  fun S => sum_add_distrib.trans_le (add_le_add (hF S) (hG S))

theorem sum {K : Finset κ} {F : κ → ι → ℝ} {c : κ → ℝ} (h : ∀ k ∈ K, SumLe (F k) (c k)) :
    SumLe (∑ k ∈ K, F k ·) (∑ k ∈ K, c k) :=
  fun S => sum_comm.trans_le (sum_le_sum (h · · S))

end SumLe

variable {μ : Multiset (Var d)} {i j : Site d} {m : Fin d → Poly d} {V : Var d → Poly d}

/-- A monomial, translated. -/
def moved (i : Site d) (μ : Multiset (Var d)) : Multiset (Var d) := μ.map fun v => (i + v.1, v.2)

@[simp] theorem moved_zero : moved 0 μ = μ := by simp [moved]

@[simp] theorem moved_moved : moved i (moved j μ) = moved (i + j) μ := by simp [moved, add_assoc]

theorem moved_injective (i : Site d) : (moved i).Injective :=
  Multiset.map_injective (shiftVar_injective i)

theorem jet_shift (p : Poly d) : jet μ (shift i p) = jet (moved (-i) μ) p := by
  simp [← jet_rename (shiftVar_injective i) _ p, moved, shift]

theorem pderiv_shift_eq (i : Site d) (v : Var d) (p : Poly d) :
    pderiv v (shift i p) = shift i (pderiv (v.1 - i, v.2) p) := by
  simp [← pderiv_shift]

/-- The sites of a monomial's factors `ξ`. -/
def noiseSites (μ : Multiset (Var d)) : Multiset (Site d) := (μ.filter (·.2.1)).map (·.1)

@[simp] theorem noiseSites_zero : noiseSites (d := d) 0 = 0 := rfl

theorem noiseSites_cons (v : Var d) :
    noiseSites (v ::ₘ μ) = if v.2.1 then v.1 ::ₘ noiseSites μ else noiseSites μ := by
  split <;> simp [noiseSites, *]

theorem noiseSites_eq_zero : noiseSites μ = 0 ↔ ∀ v ∈ μ, v.2.1 = false := by
  simp only [noiseSites, Multiset.map_eq_zero, Multiset.filter_eq_nil, Bool.not_eq_true]

theorem noiseSites_moved : noiseSites (moved i μ) = (noiseSites μ).map (i + ·) := by
  simp [noiseSites, moved, Multiset.filter_map]

theorem count_noiseSites : (noiseSites μ).count i = ∑ k, μ.count (i, true, k) := by
  induction μ using Multiset.induction with
  --> ⊢ Multiset.count i (noiseSites 0) = ∑ k, Multiset.count (i, true, k) 0
  | empty => simp
  | cons v μ ih =>
    --> v : Var d;  ih : Multiset.count i (noiseSites μ) = ∑ k, Multiset.count (i, true, k) μ
    --> ⊢ Multiset.count i (noiseSites (v ::ₘ μ)) = ∑ k, Multiset.count (i, true, k) (v ::ₘ μ)
    obtain ⟨j, _ | _, l⟩ := v <;>
      simp [noiseSites_cons, Multiset.count_cons, sum_add_distrib, ite_and, ih]

/-- Those sites share the monomial equally. -/
noncomputable def noiseShare (i : Site d) (μ : Multiset (Var d)) : ℝ :=
  (noiseSites μ).count i / (noiseSites μ).card

theorem noiseShare_nonneg : 0 ≤ noiseShare i μ := div_nonneg (by simp) (by simp)

theorem noiseShare_moved : noiseShare (i + j) (moved i μ) = noiseShare j μ := by
  simp [noiseShare, noiseSites_moved, Multiset.count_map_eq_count' _ _ (add_right_injective i)]

/-- The origin's share of a sum needs only one translate of each monomial. -/
theorem SumLe.noiseShare {F G : Multiset (Var d) → ℝ} (h : SumLe G c) (nonneg : ∀ μ, 0 ≤ G μ)
    (anchor : ∀ μ, ∃ i, F μ ≤ G (moved i μ)) : SumLe (fun μ => noiseShare 0 μ * F μ) c := by
  choose n le using anchor
  -- Collect the translates of each monomial. Their shares belong to different sites, so they add up
  -- to at most one.
  --> n : Multiset (Var d) → Site d;  le : ∀ (μ : Multiset (Var d)), F μ ≤ G (moved (n μ) μ)
  refine fun S => le_trans ?_ (h (S.image fun μ => moved (n μ) μ))
  --> S : Finset (Multiset (Var d))
  --> ⊢ ∑ i ∈ S, (fun μ => Flow.noiseShare 0 μ * F μ) i ≤ ∑ i ∈ image (fun μ => moved (n μ) μ) S, G i
  rw [← sum_fiberwise_of_maps_to fun μ => mem_image_of_mem (s := S) fun μ => moved (n μ) μ]
  --> ⊢ ∑ j ∈ image (fun μ => moved (n μ) μ) S, ∑ i ∈ S with moved (n i) i = j, Flow.noiseShare 0 i * F i ≤ …
  refine sum_le_sum fun ν _ => ?_
  -- The origin's shares in the translates of `ν` are the shares of different sites in `ν` itself.
  --> ν : Multiset (Var d);  x✝ : ν ∈ image (fun μ => moved (n μ) μ) S
  --> ⊢ ∑ i ∈ S with moved (n i) i = ν, Flow.noiseShare 0 i * F i ≤ G ν
  have shares (I : Finset (Site d)) : ∑ i ∈ I, Flow.noiseShare i ν ≤ 1 := by
    simp only [Flow.noiseShare, ← sum_div]
    --> ⊢ (∑ i ∈ I, ↑(Multiset.count i (noiseSites ν))) / ↑(noiseSites ν).card ≤ 1
    refine div_le_one_of_le₀ (mod_cast ?_) (by simp)
    --> ⊢ ∑ x ∈ I, Multiset.count x (noiseSites ν) ≤ (noiseSites ν).card
    exact (sum_le_sum_of_ne_zero (by simp)).trans (noiseSites ν).toFinset_sum_count_eq.le
  refine le_trans ?_
    (mul_le_of_le_one_left (nonneg ν) (shares ({μ ∈ S | moved (n μ) μ = ν}.image n)))
  --> ⊢ … ≤ (∑ i ∈ image n ({μ ∈ S | moved (n μ) μ = ν}), Flow.noiseShare i ν) * G ν
  rw [sum_image fun μ hμ μ' hμ' eq => moved_injective (n μ) (by grind), sum_mul]
  --> ⊢ … ≤ ∑ i ∈ S with moved (n i) i = ν, Flow.noiseShare (n i) ν * G ν
  refine sum_le_sum fun μ mem => ?_
  --> μ : Multiset (Var d);  mem : μ ∈ {i ∈ S | moved (n i) i = ν}
  --> ⊢ Flow.noiseShare 0 μ * F μ ≤ Flow.noiseShare (n μ) ν * G ν
  rw [← (mem_filter.1 mem).2, ← noiseShare_moved (i := n μ), add_zero]
  --> ⊢ Flow.noiseShare (n μ) (moved (n μ) μ) * F μ ≤ Flow.noiseShare (n μ) (moved (n μ) μ) * G (moved (n μ) μ)
  exact mul_le_mul_of_nonneg_left (le μ) noiseShare_nonneg

/-! ## The whole lattice -/

/-- The field `V` looks the same from every site. -/
def IsStationary (V : Var d → Poly d) : Prop := ∀ i v, shift i (V v) = V (i + v.1, v.2)

/-- A jet of its divergence. -/
noncomputable def divJet (V : Var d → Poly d) : Multiset (Var d) → ℝ :=
  markSum fun v ν => jet ν (V v)

/-- The mean square of that term, over its degree in `ξ`. -/
noncomputable def termCost (V : Var d → Poly d) (μ : Multiset (Var d)) : ℝ :=
  lineWeight μ * divJet V μ ^ 2 / (noiseSites μ).card

theorem termCost_nonneg : 0 ≤ termCost V μ :=
  div_nonneg (mul_nonneg (lineWeight_pos μ).le (sq_nonneg _)) (by simp)

/-- A substitution commutes with a derivation if it does so on the variables. -/
theorem map_mkDerivation (φ : Poly d →ₐ[ℝ] Poly d) (h : ∀ v, φ (V v) = mkDerivation ℝ V (φ (X v)))
    (p : Poly d) : φ (mkDerivation ℝ V p) = mkDerivation ℝ V (φ p) := by
  induction p using MvPolynomial.induction_on <;> simp [*]

namespace IsStationary

variable (h : IsStationary V)
include h

/-- All translates of a term have the same cost. -/
theorem termCost_moved : termCost V (moved i μ) = termCost V μ := by
  rw [termCost, noiseSites_moved]
  --> ⊢ lineWeight (moved i μ) * divJet V (moved i μ) ^ 2 / ↑(Multiset.map (fun x => i + x) (noiseSites μ)).card = termCost V μ
  simp [termCost, divJet, moved, lineWeight_map (shiftVar_injective i), markSum_map, ← h i,
    jet_shift]

/-- Each variable occurs in only finitely many components. -/
theorem finite (w : Var d) : {v | pderiv w (V v) ≠ 0}.Finite := by
  refine (Set.finite_iUnion fun c => (V (0, c)).vars.finite_toSet.image (w.1 - ·.1, c)).subset
    fun v ne => Set.mem_iUnion.2 ⟨v.2, (w.1 - v.1, w.2), by_contra fun out => ne ?_, by simp⟩
  --> v : Site d × Bool × Fin d;  ne : v ∈ {v | (pderiv w) (V v) ≠ 0}
  --> out : (w.1 - v.1, w.2) ∉ ↑(vars (V (0, v.2)))  ⊢ (pderiv w) (V v) = 0
  simpa [h _ _, pderiv_eq_zero_of_notMem_vars out] using pderiv_shift_eq v.1 w (V (0, v.2))

/-- **The kinetic bound** is an eighth of the origin's share of the costs, if the field moves each
particle by its own `ξ`, and no term of its divergence is free of `ξ`. -/
theorem kineticLe (hs : s ≠ 0) (free : ∀ k v, v.2.1 → pderiv v (m k) = 0)
    (moves : ∀ k, mkDerivation ℝ V (noisy m s k) = X (0, true, k))
    (odd : ∀ v μ, noiseSites (v ::ₘ μ) = 0 → jet μ (V v) = 0)
    (bound : SumLe (fun μ => noiseShare 0 μ * termCost V μ) (8 * T)) (x : Fin N → Site d)
    (inj : x.Injective) : KineticLe (noise _) (drawField (noisy m s) · ∘ x) (N * T) := by
  -- Keep the components `t` of the field that move our particles, or depend on their `ξ`.
  obtain ⟨t, ht⟩ : ∃ t : Finset (Var d), ∀ v ∉ t, ∀ j k,
      pderiv (x j, true, k) (V v) = 0 ∧ pderiv v (shift (x j) (noisy m s k)) = 0 :=
    ⟨univ.biUnion fun (j, k) =>
      (h.finite (x j, true, k)).toFinset ∪ (shift (x j) (noisy m s k)).vars,
      fun v out j k => .imp_right pderiv_eq_zero_of_notMem_vars (by simp_all)⟩
  have own (i k) (v : Var d) (hv : v.2.1) :
      pderiv v (shift i (noisy m s k)) = if v = (i, true, k) then s • 1 else 0 := by
    simp [noisy, pderiv_shift_eq, free, hv, Pi.single_apply, eq_comm (b := v)]
  -- The gradient of `P` in `ξ` has the same divergence.
  let P := scaleJets (fun μ => 1 / (noiseSites μ).card) (normalDiv t V)
  refine kineticLe_of_normalDiv (t := t) (t' := P.vars.filter (·.2.1)) (V := V) (W := (pderiv · P))
    (x := fun j k => shift (x j) (noisy m s k)) (ξ := (x ·, true, ·))
    (Y := fun j k => pderiv (x j, true, k) P) hs (by simp [own, inj.eq_iff]) (fun j k => ?_)
    (fun j k => ?_) (ext_jet fun μ => ?_) ((sum_le_sum (g := fun _ => 8 * T) fun j _ => ?_).trans
      (by simp [mul_left_comm]))
  --> j : Fin N;  k : Fin d  ⊢ ∑ v ∈ t, V v * (pderiv v) ((shift (x j)) (noisy m s k)) = X (x j, true, k)
  · rw [← mkDerivation_eq_sum fun v out => by simp [ht v out],
      ← map_mkDerivation _ (by simp [h _ _])]
    --> ⊢ (shift (x j)) ((mkDerivation ℝ V) (noisy m s k)) = X (x j, true, k)
    simp [moves]
  --> j : Fin N;  k : Fin d
  --> ⊢ ∑ v ∈ P.vars with v.2.1 = true, (pderiv v) P * (pderiv v) ((shift (x j)) (noisy m s k)) = s • (pderiv (x j, true, k)) P
  · rw [sum_congr rfl fun v mem => by rw [own _ _ v (mem_filter.1 mem).2]]
    --> ⊢ (∑ v ∈ P.vars with v.2.1 = true, (pderiv v) P * if v = (x j, true, k) then s • 1 else 0) = s • (pderiv (x j, true, k)) P
    simp +contextual [pderiv_eq_zero_of_notMem_vars]
  --> μ : Multiset (Var d)
  --> ⊢ (jet μ) (normalDiv t V) = (jet μ) (normalDiv ({x ∈ P.vars | x.2.1 = true}) fun x => (pderiv x) P)
  · rw [normalDiv_pderiv (·.2.1) (by grind [pderiv_eq_zero_of_notMem_vars])]
    --> ⊢ (jet μ) (normalDiv t V) = (jet μ) ((scaleJets fun x => ↑(Multiset.countP (fun x => x.2.1 = true) x)) P)
    by_cases zero : noiseSites μ = 0
    --> zero : noiseSites μ = 0
    · suffices jet μ (normalDiv t V) = 0 by simp [P, this]
      exact jet_normalDiv V ▸ not_imp_comm.1 exists_of_markSum_ne_zero (by grind)
    --> zero : ¬noiseSites μ = 0
    · have : μ.countP (·.2.1) = (noiseSites μ).card := by
        simp [noiseSites, Multiset.countP_eq_card_filter]
      simp [P, this, zero]
  -- It remains to bound that gradient at one particle. The terms that have its `ξ` are those of the
  -- whole field.
  --> j : Fin N;  x✝ : j ∈ univ  ⊢ ∑ k, mean ((pderiv (x j, true, k)) P ^ 2) ≤ 8 * T
  obtain ⟨S, hS⟩ := exists_within P
  --> S : Finset (Multiset (Var d));  hS : Within S P
  have whole (k μ) (mem : (x j, true, k) ∈ μ) : jet μ (normalDiv t V) = divJet V μ := by
    refine (jet_normalDiv V).trans (markSum_congr fun v ν eq => ite_eq_left_iff.2 fun out => ?_)
    --> v : Var d;  ν : Multiset (Var d);  eq : v ::ₘ ν = μ;  out : v ∉ t  ⊢ 0 = (jet ν) (V v)
    obtain rfl | mem := Multiset.mem_cons.1 (eq ▸ mem)
    --> eq : (x j, true, k) ::ₘ ν = μ;  out : (x j, true, k) ∉ t  ⊢ 0 = (jet ν) (V (x j, true, k))
    · simpa [own, hs] using (ht _ out j k).2
    --> mem : (x j, true, k) ∈ ν
    · exact .symm (not_imp_not.1 (pderiv_ne_zero_of_jet · mem) (ht v out j k).1)
  -- By Parseval's identity, each of them contributes the particle's share of its cost.
  have mark (v) := hS.lineSum_cons v (fun μ => jet μ P * jet μ P) (by simp +contextual [jet_apply])
  --> mark : ∀ (v : Var d), ∑[S] (μ : Multiset (Var d)), (jet (v ::ₘ μ)) P * (jet (v ::ₘ μ)) P = ∑[S] (μ : Multiset (Var d)), ↑(Multiset.count v μ) * ((jet μ) P * (jet μ) P)
  simp only [sq, (hS.pderiv _).mean_mul, ← jet_cons, mark, sum_lineSum]
  --> ⊢ ∑[S] (μ : Multiset (Var d)), ∑ i, ↑(Multiset.count (x j, true, i) μ) * ((jet μ) P * (jet μ) P) ≤ 8 * T
  refine (sum_congr rfl fun μ _ => ?_).trans_le (bound.comp (moved_injective (-x j)) S)
  --> μ : Multiset (Var d);  x✝ : μ ∈ S
  --> ⊢ lineWeight μ * (fun μ => …) μ = ((fun μ => noiseShare 0 μ * termCost V μ) ∘ moved (-x j)) μ
  rw [Function.comp, h.termCost_moved, ← neg_add_cancel (x j), noiseShare_moved, noiseShare]
  --> ⊢ … = ↑(Multiset.count (x j) (noiseSites μ)) / ↑(noiseSites μ).card * termCost V μ
  simp only [count_noiseSites, Nat.cast_sum, sum_div, sum_mul, mul_sum]
  --> ⊢ ∑ i, lineWeight μ * (↑(Multiset.count (x j, true, i) μ) * ((jet μ) P * (jet μ) P)) = ∑ i, ↑(Multiset.count (x j, true, i) μ) / ↑(noiseSites μ).card * termCost V μ
  refine sum_congr rfl fun k _ => ?_
  --> k : Fin d;  x✝ : k ∈ univ
  --> ⊢ lineWeight μ * (↑(Multiset.count (x j, true, k) μ) * ((jet μ) P * (jet μ) P)) = ↑(Multiset.count (x j, true, k) μ) / ↑(noiseSites μ).card * termCost V μ
  by_cases mem : (x j, true, k) ∈ μ
  --> mem : (x j, true, k) ∈ μ
  · rw [jet_scaleJets, whole k μ mem, termCost]
    --> ⊢ lineWeight μ * (↑(Multiset.count (x j, true, k) μ) * (1 / ↑(noiseSites μ).card * divJet V μ * (1 / ↑(noiseSites μ).card * divJet V μ))) = … * (lineWeight μ * divJet V μ ^ 2 / ↑(noiseSites μ).card)
    ring
  --> mem : (x j, true, k) ∉ μ
  · simp [mem]

end IsStationary

end Jellium.Flow

end Flow.Kinetic

section Flow.Covariance

/-! # The point group's action on a flow

A symmetry of the lattice mixes the coordinates of the noise, but it only permutes the sites. So it
takes the mean square of all the terms with given sites to that of their images. -/

open MvPolynomial Matrix Jellium.Crystal

namespace Jellium.Flow

variable {d : ℕ} {a : Fin d → Point d} {A : Site d →+ Site d}
  {G : Matrix (Fin d) (Fin d) ℝ} {m : Fin d → Poly d} {V : Var d → Poly d}

/-- A vector field on the noise that turns with the lattice. -/
def IsCovariantField (A : Site d →+ Site d) (G : Matrix (Fin d) (Fin d) ℝ) (V : Var d → Poly d) :
    Prop :=
  ∀ v, turn A G (V v) = ∑ l, G l v.2.2 • V (A v.1, v.2.1, l)

theorem turn_comp (B : Site d →+ Site d) (H : Matrix (Fin d) (Fin d) ℝ) :
    turn (A.comp B) (G * H) = (turn A G).comp (turn B H) := algHom_ext fun v => by
  --> ⊢ (turn (A.comp B) (G * H)) (X v) = ((turn A G).comp (turn B H)) (X v)
  simpa [mul_apply, Finset.sum_smul, Finset.smul_sum, smul_smul, mul_comm] using Finset.sum_comm

/-- The inverse of `turn`. -/
noncomputable def turnBack (A : Site d →+ Site d) (G : Matrix (Fin d) (Fin d) ℝ) :
    Poly d → Poly d :=
  Function.invFun (turn A G)

namespace IsTurn

variable (h : IsTurn a A G)
include h

theorem sum_row_mul (l l' : Fin d) : ∑ k, G l k * G l' k = if l = l' then 1 else 0 :=
  congrFun₂ (show G * Gᵀ = 1 from mul_eq_one_comm.1 h.orthogonal) l l'

/-- A turn is injective since it preserves mean squares, and each variable is an image. -/
theorem turn_bijective : Function.Bijective (turn A G) := by
  refine ⟨(injective_iff_map_eq_zero _).2 fun p zero => by_contra fun ne =>
    (mean_sq_pos ne).ne' (by simp [← h.mean_turn (p ^ 2), zero]), ?_⟩
  --> ⊢ Function.Surjective ⇑(turn A G)
  rw [← AlgHom.range_eq_top, eq_top_iff, ← adjoin_range_X, Algebra.adjoin_le_iff]
  --> ⊢ Set.range X ⊆ ↑(turn A G).range
  rintro _ ⟨⟨i, b, l⟩, rfl⟩
  --> i : Site d;  b : Bool;  l : Fin d  ⊢ X (i, b, l) ∈ ↑(turn A G).range
  obtain ⟨i, rfl⟩ := h.bijective.2 i
  --> ⊢ X (A i, b, l) ∈ ↑(turn A G).range
  refine (AlgHom.mem_range _).2 ⟨∑ k, G l k • X (i, b, k), ?_⟩
  --> ⊢ (turn A G) (∑ k, G l k • X (i, b, k)) = X (A i, b, l)
  simp only [map_sum, map_smul, turn_X, Finset.smul_sum, smul_smul]
  --> ⊢ ∑ x, ∑ x_1, (G l x * G x_1 x) • X (A i, b, x_1) = X (A i, b, l)
  rw [Finset.sum_comm]
  --> ⊢ ∑ y, ∑ x, (G l x * G y x) • X (A i, b, y) = X (A i, b, l)
  simp [← Finset.sum_smul, h.sum_row_mul]

theorem turn_turnBack (p : Poly d) : turn A G (turnBack A G p) = p :=
  Function.invFun_eq (h.turn_bijective.2 p)

theorem mean_turnBack (p : Poly d) : mean (turnBack A G p) = mean p := by
  rw [← h.mean_turn, h.turn_turnBack]

theorem pderiv_turnBack (v : Var d) (p : Poly d) :
    pderiv v (turnBack A G p) = ∑ l, G l v.2.2 • turnBack A G (pderiv (A v.1, v.2.1, l) p) :=
  h.turn_bijective.1 (by simp [h.turn_pderiv, h.turn_turnBack])

/-- Each of its terms comes from one at the image of the same sites. -/
theorem exists_of_turnBack {μ} {p : Poly d} (ne : jet μ (turnBack A G p) ≠ 0) :
    ∃ ν, jet ν p ≠ 0 ∧ Multiset.Rel (fun v w => A v.1 = w.1 ∧ v.2.1 = w.2.1) μ ν := by
  induction μ using Multiset.induction generalizing p with
  --> ne : (jet 0) (turnBack A G p) ≠ 0
  --> ⊢ ∃ ν, (jet ν) p ≠ 0 ∧ Multiset.Rel (fun v w => A v.1 = w.1 ∧ v.2.1 = w.2.1) 0 ν
  | empty => simpa [h.mean_turnBack] using ne
  | cons v μ ih =>
    --> v : Var d
    --> ih : ∀ {p : Poly d}, (jet μ) (turnBack A G p) ≠ 0 → ∃ ν, (jet ν) p ≠ 0 ∧ Multiset.Rel (fun v w => A v.1 = w.1 ∧ v.2.1 = w.2.1) μ ν
    --> ne : (jet (v ::ₘ μ)) (turnBack A G p) ≠ 0
    --> ⊢ ∃ ν, (jet ν) p ≠ 0 ∧ Multiset.Rel (fun v w => A v.1 = w.1 ∧ v.2.1 = w.2.1) (v ::ₘ μ) ν
    simp only [jet_cons, h.pderiv_turnBack, map_sum, map_smul] at ne
    --> ne : ∑ x, G x v.2.2 • (jet μ) (turnBack A G ((pderiv (A v.1, v.2.1, x)) p)) ≠ 0
    obtain ⟨l, -, ne⟩ := Finset.exists_ne_zero_of_sum_ne_zero ne
    --> l : Fin d;  ne : G l v.2.2 • (jet μ) (turnBack A G ((pderiv (A v.1, v.2.1, l)) p)) ≠ 0
    obtain ⟨ν, ne, rel⟩ := ih (right_ne_zero_of_smul ne)
    --> ν : Multiset (Var d);  ne : (jet ν) ((pderiv (A v.1, v.2.1, l)) p) ≠ 0
    --> rel : Multiset.Rel (fun v w => A v.1 = w.1 ∧ v.2.1 = w.2.1) μ ν
    exact ⟨_, (jet_cons ..).trans_ne ne, rel.cons ⟨rfl, rfl⟩⟩

/-- A turn commutes with scaling the jets, if the factors depend only on the sites, and turn too. -/
theorem turn_scaleJets (f : Multiset (Site d) → Multiset (Site d) → ℝ) (p : Poly d) :
    turn A G (scaleJets (fun μ => f ((μ.map (·.1)).map A) ((noiseSites μ).map A)) p) =
      scaleJets (fun μ => f (μ.map (·.1)) (noiseSites μ)) (turn A G p) := by
  induction p using create_induction generalizing f with
  --> c : ℝ  ⊢ (turn A G) (… (C c)) = … ((turn A G) (C c))
  | const c => simp
  --> p q : MvPolynomial (Var d) ℝ
  --> hp : ∀ (f : Multiset (Site d) → Multiset (Site d) → ℝ), (turn A G) ((scaleJets fun μ => f (Multiset.map (⇑A) (Multiset.map (fun x => x.1) μ)) (Multiset.map (⇑A) (noiseSites μ))) p) = (scaleJets fun μ => f (Multiset.map (fun x => x.1) μ) (noiseSites μ)) ((turn A G) p)
  --> hq : ∀ (f : Multiset (Site d) → Multiset (Site d) → ℝ), (turn A G) ((scaleJets fun μ => f (Multiset.map (⇑A) (Multiset.map (fun x => x.1) μ)) (Multiset.map (⇑A) (noiseSites μ))) q) = (scaleJets fun μ => f (Multiset.map (fun x => x.1) μ) (noiseSites μ)) ((turn A G) q)
  --> ⊢ (turn A G) (… (p + q)) = … ((turn A G) (p + q))
  | add p q hp hq => simp only [map_add, hp, hq]
  | create v p ih =>
    --> v : Var d;  p : MvPolynomial (Var d) ℝ
    --> ih : ∀ (f : Multiset (Site d) → Multiset (Site d) → ℝ), (turn A G) ((scaleJets fun μ => f (Multiset.map (⇑A) (Multiset.map (fun x => x.1) μ)) (Multiset.map (⇑A) (noiseSites μ))) p) = (scaleJets fun μ => f (Multiset.map (fun x => x.1) μ) (noiseSites μ)) ((turn A G) p)
    --> ⊢ (turn A G) (… ((create v) p)) = … ((turn A G) ((create v) p))
    simp [scaleJets_create, h.turn_create, noiseSites_cons, apply_ite (Multiset.map A),
      ← ih fun μ ν => f (A v.1 ::ₘ μ) (if v.2.1 then A v.1 ::ₘ ν else ν)]

theorem isCovariant_scaleJets (hm : IsCovariant A G m) (f : ℕ → ℕ → ℝ) :
    IsCovariant A G fun k => scaleJets (fun μ => f μ.card (noiseSites μ).card) (m k) := fun k => by
  --> ⊢ (turn A G) ((fun k => (scaleJets fun μ => f μ.card (noiseSites μ).card) (m k)) k) = ∑ l, G l k • (fun k => (scaleJets fun μ => f μ.card (noiseSites μ).card) (m k)) l
  simpa [hm k] using h.turn_scaleJets (f ·.card ·.card) (m k)

/-- The divergence of a covariant field turns like a scalar. -/
theorem turn_normalDiv (hV : IsCovariantField A G V) (B : Finset (Site d)) :
    turn A G (normalDiv (B ×ˢ .univ) V) = normalDiv (B.image A ×ˢ .univ) V := by
  simp only [normalDiv, Finset.sum_product, B.sum_image h.bijective.1.injOn, Fintype.sum_prod_type,
    map_sum, h.turn_create, hV _, map_smul, Finset.smul_sum, smul_smul]
  --> ⊢ ∑ x ∈ B, ∑ x_1, ∑ x_2, ∑ x_3, ∑ x_4, (G x_3 x_2 * G x_4 x_2) • (create (A x, x_1, x_3)) (V (A x, x_1, x_4)) = ∑ x ∈ B, ∑ x_1, ∑ y, (create (A x, x_1, y)) (V (A x, x_1, y))
  refine Finset.sum_congr rfl fun i _ => Finset.sum_congr rfl fun b _ => ?_
  --> i : Site d;  x✝¹ : i ∈ B;  b : Bool;  x✝ : b ∈ Finset.univ
  --> ⊢ ∑ x, ∑ x_1, ∑ x_2, (G x_1 x * G x_2 x) • (create (A i, b, x_1)) (V (A i, b, x_2)) = ∑ y, (create (A i, b, y)) (V (A i, b, y))
  rw [← Finset.sum_comm_cycle]
  --> ⊢ ∑ x, ∑ y, ∑ z, (G x z * G y z) • (create (A i, b, x)) (V (A i, b, y)) = …
  simp [← Finset.sum_smul, h.sum_row_mul]

/-- In a weighted sum of the costs of a symmetric field, we may turn the weights. -/
theorem sumLe (hV : IsCovariantField A G V) {w : Multiset (Site d) → Multiset (Site d) → ℝ} {c : ℝ}
    (nonneg : ∀ m n, 0 ≤ w m n)
    (le : SumLe (fun μ => noiseShare 0 μ * (w (μ.map (·.1)) (noiseSites μ) * termCost V μ)) c) :
    SumLe (fun μ => noiseShare 0 μ *
      (w ((μ.map (·.1)).map A) ((noiseSites μ).map A) * termCost V μ)) c := by
  intro S
  -- On finitely many sites `B`, the sum is the mean of a product, by Parseval's identity.
  --> S : Finset (Multiset (Var d))  ⊢ ∑ i ∈ S, … i ≤ c
  let B := S.biUnion fun μ => μ.toFinset.image (·.1)
  let f (B : Finset (Site d)) (w : Multiset (Site d) → Multiset (Site d) → ℝ) (m n) : ℝ :=
    if ∀ i ∈ m, i ∈ B then w m n * n.count 0 / n.card ^ 2 else 0
  have parseval (B w) : ∃ S' ⊇ S, mean (normalDiv (B ×ˢ .univ) V *
      scaleJets (fun μ => f B w (μ.map (·.1)) (noiseSites μ)) (normalDiv (B ×ˢ .univ) V)) =
      ∑ μ ∈ S' with ∀ v ∈ μ, v.1 ∈ B,
        noiseShare 0 μ * (w (μ.map (·.1)) (noiseSites μ) * termCost V μ) := by
    obtain ⟨S', within⟩ := exists_within (normalDiv (B ×ˢ .univ) V)
    --> S' : Finset (Multiset (Site d × Bool × Fin d));  within : Within S' (normalDiv (B ×ˢ Finset.univ) V)
    refine ⟨S ∪ S', S.subset_union_left, ?_⟩
    --> ⊢ … = ∑ μ ∈ S ∪ S' with ∀ v ∈ μ, v.1 ∈ B, …
    rw [(within.mono S.subset_union_right).mean_mul, Finset.sum_filter]
    --> ⊢ ∑[S ∪ S'] (μ : Multiset (Site d × Bool × Fin d)), (jet μ) (normalDiv (B ×ˢ Finset.univ) V) * (jet μ) (… (normalDiv (B ×ˢ Finset.univ) V)) = ∑ a ∈ S ∪ S', if ∀ v ∈ a, v.1 ∈ B then noiseShare 0 a * (w (Multiset.map (fun x => x.1) a) (noiseSites a) * termCost V a) else 0
    refine Finset.sum_congr rfl fun μ _ => ?_
    --> μ : Multiset (Site d × Bool × Fin d);  x✝ : μ ∈ S ∪ S'
    --> ⊢ lineWeight μ * (fun μ => …) μ = if ∀ v ∈ μ, v.1 ∈ B then noiseShare 0 μ * (w (Multiset.map (fun x => x.1) μ) (noiseSites μ) * termCost V μ) else 0
    simp only [jet_scaleJets, f, Multiset.forall_mem_map_iff]
    --> ⊢ lineWeight μ * (… * ((if ∀ x ∈ μ, x.1 ∈ B then … * ↑(Multiset.count 0 (noiseSites μ)) / ↑(noiseSites μ).card ^ 2 else 0) * (jet μ) (normalDiv (B ×ˢ Finset.univ) V))) = if ∀ v ∈ μ, v.1 ∈ B then noiseShare 0 μ * (w (Multiset.map (fun x => x.1) μ) (noiseSites μ) * termCost V μ) else 0
    split_ifs with inside
    --> inside : ∀ x ∈ μ, x.1 ∈ B  ⊢ lineWeight μ * (… * (… * …)) = …
    · rw [jet_normalDiv, markSum_congr fun v ν eq => ite_eq_left (by simp [inside, ← eq]),
        noiseShare, termCost, divJet]
      --> ⊢ lineWeight μ * (markSum (fun v ν => (jet ν) (V v)) μ * (… * markSum (fun v ν => (jet ν) (V v)) μ)) = ↑(Multiset.count 0 (noiseSites μ)) / ↑(noiseSites μ).card * (… * (lineWeight μ * markSum (fun v ν => (jet ν) (V v)) μ ^ 2 / ↑(noiseSites μ).card))
      ring
    --> inside : ¬∀ x ∈ μ, x.1 ∈ B
    --> ⊢ lineWeight μ * ((jet μ) (normalDiv (B ×ˢ Finset.univ) V) * (0 * (jet μ) (normalDiv (B ×ˢ Finset.univ) V))) = 0
    · simp
  -- A turn preserves that mean.
  obtain ⟨S₁, sub, before⟩ := parseval B fun m n => w (m.map A) (n.map A)
  --> S₁ : Finset (Multiset (Var d));  sub : S₁ ⊇ S
  --> before : mean (normalDiv (B ×ˢ Finset.univ) V * (scaleJets fun μ => f B (fun m n => w (Multiset.map (⇑A) m) (Multiset.map (⇑A) n)) (Multiset.map (fun x => x.1) μ) (noiseSites μ)) (normalDiv (B ×ˢ Finset.univ) V)) = ∑ μ ∈ S₁ with ∀ v ∈ μ, v.1 ∈ B, noiseShare 0 μ * (w (Multiset.map (⇑A) (Multiset.map (fun x => x.1) μ)) (Multiset.map (⇑A) (noiseSites μ)) * termCost V μ)
  obtain ⟨S₂, -, after⟩ := parseval (B.image A) w
  --> S₂ : Finset (Multiset (Var d))
  --> after : mean (normalDiv (Finset.image (⇑A) B ×ˢ Finset.univ) V * (scaleJets fun μ => f (Finset.image (⇑A) B) w (Multiset.map (fun x => x.1) μ) (noiseSites μ)) (normalDiv (Finset.image (⇑A) B ×ˢ Finset.univ) V)) = ∑ μ ∈ S₂ with ∀ v ∈ μ, v.1 ∈ Finset.image (⇑A) B, noiseShare 0 μ * (w (Multiset.map (fun x => x.1) μ) (noiseSites μ) * termCost V μ)
  have turned (m n : Multiset (Site d)) :
      f (B.image A) w (m.map A) (n.map A) = f B (fun m n => w (m.map A) (n.map A)) m n := by
    simp [f, h.bijective.1.eq_iff, ← n.count_map_eq_count' A h.bijective.1 0]
  rw [← h.turn_normalDiv hV, ← h.turn_scaleJets, ← map_mul, h.mean_turn] at after
  --> after : mean (normalDiv (B ×ˢ Finset.univ) V * (scaleJets fun μ => f (Finset.image (⇑A) B) w (Multiset.map (⇑A) (Multiset.map (fun x => x.1) μ)) (Multiset.map (⇑A) (noiseSites μ))) (normalDiv (B ×ˢ Finset.univ) V)) = …
  simp only [turned, before] at after
  --> after : ∑ μ ∈ S₁ with ∀ v ∈ μ, v.1 ∈ B, noiseShare 0 μ * (w … (Multiset.map (⇑A) (noiseSites μ)) * termCost V μ) = …
  refine (Finset.sum_le_sum_of_subset_of_nonneg (fun μ mem => ?_) fun μ _ _ => ?_).trans
    (after.trans_le (le _))
  --> μ : Multiset (Var d);  mem : μ ∈ S  ⊢ μ ∈ {μ ∈ S₁ | ∀ v ∈ μ, v.1 ∈ B}
  · exact Finset.mem_filter.2 ⟨sub mem, fun v hv => Finset.mem_biUnion.2
      ⟨μ, mem, Finset.mem_image_of_mem _ (Multiset.mem_toFinset.2 hv)⟩⟩
  --> μ : Multiset (Var d);  x✝¹ : μ ∈ {μ ∈ S₁ | ∀ v ∈ μ, v.1 ∈ B};  x✝ : μ ∉ S
  --> ⊢ 0 ≤ noiseShare 0 μ * (w (Multiset.map (⇑A) (Multiset.map (fun x => x.1) μ)) (Multiset.map (⇑A) (noiseSites μ)) * termCost V μ)
  · exact mul_nonneg noiseShare_nonneg (mul_nonneg (nonneg ..) termCost_nonneg)

end IsTurn

end Jellium.Flow

end Flow.Covariance

section Flow.Push

/-! # The push

To move each particle by its own `ξ` we could just move that `ξ`, but this is dear, since the
independent noise is small. So most of the motion should come from `ζ`. We take any polynomial guess
`W` at the velocity of the origin's `ζ`, which we call the *push*, and then let each `ξ` make up the
difference exactly. That costs only the square of our error. -/

open MvPolynomial Finset Jellium.Crystal

namespace Jellium.Flow

variable {d : ℕ} {a : Fin d → Point d} {m W : Fin d → Poly d} {s r T : ℝ} {A : Site d →+ Site d}
  {G : Matrix (Fin d) (Fin d) ℝ} {μ : Multiset (Var d)}

/-- The pushes of all the sites. -/
noncomputable def pushField (W : Fin d → Poly d) (v : Var d) : Poly d :=
  if v.2.1 then 0 else shift v.1 (W v.2.2)

/-- How a variable must follow the `ζ`, if no particle is to move. -/
noncomputable def lead (m : Fin d → Poly d) (s : ℝ) (v : Var d) : Poly d :=
  if v.2.1 then -s⁻¹ • shift v.1 (m v.2.2) else X v

/-- The push, completed so that it moves each particle by its own `ξ`. -/
noncomputable def fullField (m W : Fin d → Poly d) (s : ℝ) (v : Var d) : Poly d :=
  mkDerivation ℝ (pushField W) (lead m s v) + if v.2.1 then s⁻¹ • X v else 0

theorem isStationary_fullField : IsStationary (fullField m W s) := fun i v => by
  --> ⊢ (shift i) (fullField m W s v) = fullField m W s (i + v.1, v.2)
  rw [fullField, map_add, map_mkDerivation _ (by simp [pushField])]
  --> ⊢ (mkDerivation ℝ (pushField W)) ((shift i) (lead m s v)) + (shift i) (if v.2.1 = true then s⁻¹ • X v else 0) = fullField m W s (i + v.1, v.2)
  obtain ⟨j, _ | _, k⟩ := v <;> simp [fullField, lead]

/-- It has all the symmetries of the flow and the push. -/
theorem IsCovariant.fullField (hm : IsCovariant A G m) (hW : IsCovariant A G W) :
    IsCovariantField A G (fullField m W s) := fun v => by
  --> ⊢ (turn A G) (Flow.fullField m W s v) = ∑ l, G l v.2.2 • Flow.fullField m W s (A v.1, v.2.1, l)
  rw [Flow.fullField, map_add, map_mkDerivation _ (by simp [pushField, turn_shift, hW _])]
  --> ⊢ (mkDerivation ℝ (pushField W)) ((turn A G) (lead m s v)) + (turn A G) (if v.2.1 = true then s⁻¹ • X v else 0) = …
  obtain ⟨j, _ | _, k⟩ := v <;>
    simp [Flow.fullField, lead, turn_shift, hm k, sum_add_distrib, smul_sum, smul_comm s⁻¹]

/-- **A flow and a push give a trial state,** if each term of the push has a factor `ξ`. -/
theorem isFlow_of_push (hs : 0 < s) (hr : 0 ≤ r)
    (near : ∀ k v, pderiv v (m k) ≠ 0 → ‖sitePos a v.1‖ ≤ r ∧ v.2.1 = false)
    (hW : ∀ k μ, noiseSites μ = 0 → jet μ (W k) = 0)
    (bound : SumLe (fun μ => noiseShare 0 μ * termCost (fullField m W s) μ) (8 * T)) :
    IsFlow a m s r T := by
  have free (k v) (hv : v.2.1) : pderiv v (m k) = 0 := by grind
  refine ⟨hs, hr, fun k => mem_supported_of_pderiv (near k),
    isStationary_fullField.kineticLe hs.ne' free (fun k => ?_) ?_ bound⟩
  --> k : Fin d  ⊢ (mkDerivation ℝ (fullField m W s)) (noisy m s k) = X (0, true, k)
  · have same : mkDerivation ℝ (fullField m W s) (m k) = mkDerivation ℝ (pushField W) (m k) :=
      derivation_eqOn_supported (s := {v : Var d | v.2.1 = false})
        (by simp [Set.EqOn, fullField, lead]) (mem_supported_of_pderiv (near k · · |>.2))
    simp [noisy, same, fullField, lead, hs.ne']
  --> ⊢ ∀ (v : Var d) (μ : Multiset (Var d)), noiseSites (v ::ₘ μ) = 0 → (jet μ) (fullField m W s v) = 0
  · simp +contextual [noiseSites_cons, fullField, lead, pushField, jet_shift, hW, noiseSites_moved]

theorem jet_X (v : Var d) : jet μ (X v) = if μ = {v} then 1 else 0 := by
  cases μ using Multiset.induction with
  --> ⊢ (jet 0) (X v) = if 0 = {v} then 1 else 0
  | empty => simp [mean_X]
  | cons w μ =>
    --> w : Var d;  a✝ : w ::ₘ μ = μ → (jet (w ::ₘ μ)) (X v) = if w ::ₘ μ = {v} then 1 else 0
    --> ⊢ (jet (w ::ₘ μ)) (X v) = if w ::ₘ μ = {v} then 1 else 0
    by_cases eq : v = w <;>
      simp [jet_cons, eq_comm (b := {_}), Multiset.singleton_eq_cons_iff, eq, ← jet_C]

/-- The diagrams between the lead of `v` and the push, whose other lines are `α` and `β`. -/
noncomputable def leadDot (m W : Fin d → Poly d) (s : ℝ) (β : Multiset (Var d)) (v : Var d)
    (α : Multiset (Var d)) : ℝ :=
  lineDot (gradJets (lead m s v) α) fun ρ w => jet (β + ρ) (pushField W w)

/-- So the divergence is one dot product, apart from the squares of the `ξ`. -/
theorem divJet_fullField : divJet (fullField m W s) μ =
    leibniz (fun α β => markSum (leadDot m W s β) α) μ +
      markSum (fun v ν => if v.2.1 ∧ ν = {v} then s⁻¹ else 0) μ := by
  simp only [divJet, fullField, map_add, markSum_add, jet_mkDerivation, markSum_leibniz]
  --> ⊢ leibniz (fun α β => markSum (fun x1 x2 => lineDot (gradJets (lead m s x1) x2) fun ρ v => (jet (β + ρ)) (pushField W v)) α) μ + markSum (fun v ν => (jet ν) (if v.2.1 = true then s⁻¹ • X v else 0)) μ = …
  exact congrArg _ (markSum_congr (by simp [jet_X]))

end Jellium.Flow

end Flow.Push

section Flow.Nelson

/-! # A sixth moment from a fourth

Stretch a polynomial in normal variables by multiplying its Hermite terms of degree `n` by `r ^ n`.
Nelson's hypercontractivity says that its sixth norm is at most the stretched fourth norm, if
`r ^ 2 = 5 / 3`. So diagrams with four vertices bound those with six.

We follow Janson's proof. For `a ≤ 1`, stretching by `a` is an average. The mean of
`stretch a (stretch b p ^ 4) ^ (3 / 2)` falls as `(a, b)` moves from `(0, r)` to `(1, 1)`. -/

open MeasureTheory MvPolynomial Real

namespace Jellium.Flow

variable {σ : Type*} {p : MvPolynomial σ ℝ} {P P' Q Q' : ℝ → MvPolynomial σ ℝ} {a r m ε : ℝ}

/-- Multiplies the Hermite terms of degree `n` by `r ^ n`. -/
noncomputable def stretch (r : ℝ) : MvPolynomial σ ℝ →ₗ[ℝ] MvPolynomial σ ℝ :=
  scaleJets (r ^ ·.card)

@[simp] theorem jet_stretch (μ : Multiset σ) : jet μ (stretch r p) = r ^ μ.card * jet μ p :=
  jet_scaleJets μ

@[simp] theorem stretch_C (c : ℝ) : stretch r (C c : MvPolynomial σ ℝ) = C c := by simp [stretch]

@[simp] theorem stretch_one : stretch 1 p = p := ext_jet (by simp)

theorem stretch_create (v : σ) : stretch r (create v p) = r • create v (stretch r p) := by
  rw [stretch, scaleJets_create, ← map_smul]
  --> ⊢ (create v) ((scaleJets fun μ => r ^ (v ::ₘ μ).card) p) = (create v) (r • (scaleJets fun x => r ^ x.card) p)
  exact congrArg _ (ext_jet (by simp [pow_succ', mul_assoc]))

theorem stretch_zero : stretch 0 p = C (mean p) := by
  induction p using create_induction <;> simp [stretch_create, *]

theorem pderiv_stretch (v : σ) : pderiv v (stretch r p) = r • stretch r (pderiv v p) :=
  ext_jet (by simp [← jet_cons, pow_succ', mul_assoc])

/-- A stretch magnifies a tilt. -/
theorem tilt_stretch (h : σ → ℝ) : tilt h (stretch r p) = stretch r (tilt (r • h) p) := by
  have step (h : σ → ℝ) (v p) : tilt h (create v p) = create v (tilt h p) + h v • tilt h p := by
    simp only [create_apply, map_sub, pderiv_tilt_comm]
    --> ⊢ (tilt h) (X v * p) - (tilt h) ((pderiv v) p) = X v * (tilt h) p - (tilt h) ((pderiv v) p) + h v • (tilt h) p
    simp [tilt, add_mul, C_mul', add_sub_right_comm]
  induction p using create_induction <;> simp [stretch_create, smul_smul, *]

/-- To shrink is to average over fresh noise (Mehler), so it keeps a square nonnegative. -/
theorem draw_stretch_sq_nonneg (ha : a ^ 2 < 1) (p : MvPolynomial σ ℝ) (ω : σ → ℝ) :
    0 ≤ draw (stretch a (p ^ 2)) ω := by
  obtain ⟨r, ne, hr⟩ : ∃ r ≠ 0, r ^ 2 = 1 - a ^ 2 :=
    ⟨_, (sqrt_pos.2 (sub_pos.2 ha)).ne', sq_sqrt (by linarith)⟩
  -- In the fresh noise `(X - a ω) / r`, the value at `ω` obeys Stein's identity. So it is a mean.
  let φ := bind₁ fun v => r⁻¹ • (X v - C (a * ω v))
  have chain (v p) : pderiv v (φ p) = r⁻¹ • φ (pderiv v p) := by
    induction p using MvPolynomial.induction_on with
    --> c : ℝ  ⊢ (pderiv v) (φ (C c)) = r⁻¹ • φ ((pderiv v) (C c))
    | C c => simp
    --> q : MvPolynomial σ ℝ;  hp : (pderiv v) (φ p) = r⁻¹ • φ ((pderiv v) p)
    --> hq : (pderiv v) (φ q) = r⁻¹ • φ ((pderiv v) q)
    --> ⊢ (pderiv v) (φ (p + q)) = r⁻¹ • φ ((pderiv v) (p + q))
    | add p q hp hq => simp [hp, hq]
    | mul_X p w hp =>
      --> w : σ;  hp : (pderiv v) (φ p) = r⁻¹ • φ ((pderiv v) p)
      --> ⊢ (pderiv v) (φ (p * X w)) = r⁻¹ • φ ((pderiv v) (p * X w))
      simp only [map_mul, pderiv_mul, map_add, hp]
      --> ⊢ r⁻¹ • φ ((pderiv v) p) * φ (X w) + φ p * (pderiv v) (φ (X w)) = r⁻¹ • (φ ((pderiv v) p) * φ (X w) + φ p * φ ((pderiv v) (X w)))
      rcases eq_or_ne w v with rfl | ne <;> simp [φ, pderiv_X_of_ne, *]
  obtain ⟨q, rfl⟩ : ∃ q, φ q = p :=
    ⟨bind₁ (fun v => r • X v + C (a * ω v)) p, by simp [φ, bind₁_bind₁, ne]⟩
  --> ⊢ 0 ≤ draw ((stretch a) (φ q ^ 2)) ω
  rw [← map_pow]
  --> ⊢ 0 ≤ draw ((stretch a) (φ (q ^ 2))) ω
  refine (zero_le_mean_sq q).trans (eq_mean ((aeval ω).toLinearMap ∘ₗ stretch a ∘ₗ φ.toLinearMap)
    (by simpa using congr(eval ω $(stretch_C (r := a) 1))) (fun v p => ?_) _).ge
  --> v : σ
  --> ⊢ ((aeval ω).toLinearMap ∘ₗ stretch a ∘ₗ φ.toLinearMap) (X v * p) = ((aeval ω).toLinearMap ∘ₗ stretch a ∘ₗ φ.toLinearMap) ((pderiv v) p)
  have step : φ (X v * p) = r⁻¹ • (create v (φ p) + pderiv v (φ p) - (a * ω v) • φ p) := by
    simp only [φ, map_mul (bind₁ _), bind₁_X_right, create_apply, smul_eq_C_mul]
    --> ⊢ C r⁻¹ * (X v - C (a * ω v)) * (bind₁ fun v => C r⁻¹ * (X v - C (a * ω v))) p = C r⁻¹ * (X v * (bind₁ fun v => C r⁻¹ * (X v - C (a * ω v))) p - (pderiv v) ((bind₁ fun v => C r⁻¹ * (X v - C (a * ω v))) p) + (pderiv v) ((bind₁ fun v => C r⁻¹ * (X v - C (a * ω v))) p) - C (a * ω v) * (bind₁ fun v => C r⁻¹ * (X v - C (a * ω v))) p)
    ring
  change eval ω (stretch a (φ _)) = eval ω (stretch a (φ _))
  --> ⊢ (eval ω) ((stretch a) (φ (X v * p))) = (eval ω) ((stretch a) (φ ((pderiv v) p)))
  simp only [step, map_smul, map_add, map_sub, stretch_create]
  --> ⊢ (eval ω) (r⁻¹ • (a • (create v) ((stretch a) (φ p)) + (stretch a) ((pderiv v) (φ p)) - (a * ω v) • (stretch a) (φ p))) = …
  simp only [create_apply, pderiv_stretch, chain, map_smul, smul_eval, map_add, map_sub, map_mul,
    eval_X]
  --> ⊢ r⁻¹ * (a * (ω v * (eval ω) ((stretch a) (φ p)) - a * (r⁻¹ * …)) + r⁻¹ * (eval ω) ((stretch a) (φ ((pderiv v) p))) - a * ω v * (eval ω) ((stretch a) (φ p))) = (eval ω) ((stretch a) (φ ((pderiv v) p)))
  field_simp
  --> ⊢ a * (r * ω v * (eval ω) ((stretch a) (φ p)) - a * …) + … - r * a * ω v * (eval ω) ((stretch a) (φ p)) = r ^ 2 * …
  rw [hr]
  --> ⊢ … = (1 - a ^ 2) * …
  ring

/-! ## The slope along Janson's path -/

/-- Multiplies the Hermite terms of degree `n` by `n`. -/
noncomputable def quanta : MvPolynomial σ ℝ →ₗ[ℝ] MvPolynomial σ ℝ := scaleJets (·.card)

/-- That is the number operator, `∑ a†a`. -/
theorem quanta_eq {s : Finset σ} (h : ∀ v ∉ s, pderiv v p = 0) :
    quanta p = ∑ v ∈ s, create v (pderiv v p) := by
  classical
  simpa [quanta, normalDiv] using (normalDiv_pderiv (t := s) (fun _ => True) (by grind)).symm

@[fun_prop] theorem Moderate.sqrt {f : (σ → ℝ) → ℝ} (h : Moderate f) : Moderate fun ω => √(f ω) :=
  ((h.pow 2).add (.const 1)).mono h.1.sqrt fun ω => by
    --> ⊢ ‖√(f ω)‖ ≤ ‖f ω ^ 2 + 1‖
    grw [norm_of_nonneg (sqrt_nonneg _), ← le_norm_self, sqrt_le_left (by positivity)]
    --> ⊢ f ω ≤ (f ω ^ 2 + 1) ^ 2
    linarith [sq_nonneg (f ω - 1), sq_nonneg (f ω ^ 2), sq_nonneg (f ω)]

theorem draw_stretch_fourth_nonneg (ha : a ^ 2 < 1) (p : MvPolynomial σ ℝ) (ω : σ → ℝ) :
    0 ≤ draw (stretch a (p ^ 4)) ω := by
  rw [show p ^ 4 = (p ^ 2) ^ 2 by ring]
  --> ⊢ 0 ≤ draw ((stretch a) ((p ^ 2) ^ 2)) ω
  exact draw_stretch_sq_nonneg ha _ ω

/-- One variable's share of the slope along Janson's path. We integrate by parts, and then use the
inequality of Cauchy and Schwarz. -/
theorem janson_term_le (ha : a ^ 2 < 1) (hε : 0 < ε) (v : σ)
    (h : Moderate fun ω => √(draw (stretch a (p ^ 4)) ω + ε)) :
    h.weigh (stretch a (create v (pderiv v (p ^ 4)))) ≤
      8 * a ^ 2 * h.weigh (stretch a ((p * pderiv v p) ^ 2)) := by
  classical
  -- Shrinking is an average, so it obeys Cauchy and Schwarz at each `ω`.
  have schwarz (ω) : draw (pderiv v (stretch a (p ^ 4))) ω ^ 2 ≤ 16 * a ^ 2 *
      (draw (stretch a (p ^ 4)) ω + ε) * draw (stretch a ((p * pderiv v p) ^ 2)) ω := by
    have square (x : ℝ) : ((2 * x) • p ^ 2 + p * pderiv v p) ^ 2 =
        (4 * x ^ 2) • p ^ 4 + x • pderiv v (p ^ 4) + (p * pderiv v p) ^ 2 := by
      simp only [smul_eq_C_mul, pderiv_pow, map_mul, map_pow, map_ofNat]
      --> ⊢ (2 * C x * p ^ 2 + p * (pderiv v) p) ^ 2 = 4 * C x ^ 2 * p ^ 4 + C x * (↑4 * p ^ (4 - 1) * (pderiv v) p) + (p * (pderiv v) p) ^ 2
      ring
    have pos (x) := square x ▸ draw_stretch_sq_nonneg ha _ ω
    --> pos : ∀ (x : ℝ), 0 ≤ draw ((stretch a) ((4 * x ^ 2) • p ^ 4 + x • (pderiv v) (p ^ 4) + (p * (pderiv v) p) ^ 2)) ω
    simp only [draw, map_add, map_smul, smul_eval, pderiv_stretch] at pos ⊢
    --> pos : ∀ (x : ℝ), 0 ≤ 4 * x ^ 2 * (eval ω) ((stretch a) (p ^ 4)) + x * (eval ω) ((stretch a) ((pderiv v) (p ^ 4))) + (eval ω) ((stretch a) ((p * (pderiv v) p) ^ 2))
    --> ⊢ (a * (eval ω) ((stretch a) ((pderiv v) (p ^ 4)))) ^ 2 ≤ 16 * a ^ 2 * ((eval ω) ((stretch a) (p ^ 4)) + ε) * (eval ω) …
    generalize eval ω (stretch a (p ^ 4)) = A, eval ω (stretch a (pderiv v _)) = B,
      eval ω (stretch a (_ ^ 2)) = D at pos
    --> A B D : ℝ;  pos : ∀ (x : ℝ), 0 ≤ 4 * x ^ 2 * A + x * B + D  ⊢ (a * B) ^ 2 ≤ 16 * a ^ 2 * (A + ε) * D
    have := discrim_le_zero (a := 4 * (A + ε)) (b := B) (c := D) fun x => by
      --> x : ℝ  ⊢ 0 ≤ 4 * (A + ε) * (x * x) + B * x + D
      linear_combination pos x + 4 * x ^ 2 * hε.le
    --> this : discrim (4 * (A + ε)) B D ≤ 0
    linear_combination a ^ 2 * sub_nonpos.1 this
  have pos := draw_stretch_fourth_nonneg ha p
  --> pos : ∀ (ω : σ → ℝ), 0 ≤ draw ((stretch a) (p ^ 4)) ω
  rw [stretch_create, ← map_smul, ← pderiv_stretch]
  --> ⊢ h.weigh ((create v) ((pderiv v) ((stretch a) (p ^ 4)))) ≤ …
  generalize stretch a (p ^ 4) = A, stretch a (_ ^ 2) = D at *
  --> A D : MvPolynomial σ ℝ;  h : Moderate fun ω => √(draw A ω + ε)
  --> schwarz : ∀ (ω : σ → ℝ), draw ((pderiv v) A) ω ^ 2 ≤ 16 * a ^ 2 * (draw A ω + ε) * draw D ω
  --> pos : ∀ (ω : σ → ℝ), 0 ≤ draw A ω  ⊢ h.weigh ((create v) ((pderiv v) A)) ≤ 8 * a ^ 2 * h.weigh D
  have above (ω) : 0 < draw A ω + ε := by linarith [pos ω]
  have slope : Moderate fun ω => draw (pderiv v A) ω / (2 * √(draw A ω + ε)) :=
    (moderate_draw _).mul <| .of_bounded (c := (2 * √ε)⁻¹) (by fun_prop) fun ω => by
      --> ω : σ → ℝ  ⊢ ‖(2 * √(draw A ω + ε))⁻¹‖ ≤ (2 * √ε)⁻¹
      rw [norm_of_nonneg (by positivity)]
      --> ⊢ (2 * √(draw A ω + ε))⁻¹ ≤ (2 * √ε)⁻¹
      gcongr
      --> ⊢ ε ≤ draw A ω + ε
      linarith [pos ω]
  refine (integral_mul_create v _ h slope fun ω t =>
    ((hasDerivAt_draw v A ω t).add_const ε).sqrt (above _).ne').trans_le <|
    (integral_mono (slope.mul (moderate_draw _)).integrable
      ((h.mul (moderate_draw D)).integrable.const_mul _) fun ω => ?_).trans_eq
      (integral_const_mul ..)
  --> ω : σ → ℝ
  --> ⊢ draw ((pderiv v) A) ω / (2 * √(draw A ω + ε)) * draw ((pderiv v) A) ω ≤ 8 * a ^ 2 * (√(draw A ω + ε) * draw D ω)
  have := sqrt_pos.2 (above ω)
  --> this : 0 < √(draw A ω + ε)
  field_simp
  --> ⊢ draw ((pderiv v) A) ω ^ 2 ≤ 2 * √(draw A ω + ε) ^ 2 * 8 * a ^ 2 * draw D ω
  rw [sq_sqrt (above ω).le]
  --> ⊢ draw ((pderiv v) A) ω ^ 2 ≤ 2 * (draw A ω + ε) * 8 * a ^ 2 * draw D ω
  linarith [schwarz ω]

/-- The sum of that over the variables. -/
theorem janson_slope_le (ha : a ^ 2 < 1) (hε : 0 < ε)
    (h : Moderate fun ω => √(draw (stretch a (p ^ 4)) ω + ε)) :
    (3 + 2 * a ^ 2) * h.weigh (stretch a (quanta (p ^ 4))) ≤
      8 * a ^ 2 * h.weigh (stretch a (p ^ 3 * quanta p)) := by
  have outside (v) (hv : v ∉ p.vars) := pderiv_eq_zero_of_notMem_vars hv
  --> outside : ∀ v ∉ p.vars, (pderiv v) p = 0
  rw [quanta_eq outside, quanta_eq (s := p.vars) (by simp +contextual [outside])]
  --> ⊢ (3 + 2 * a ^ 2) * h.weigh ((stretch a) (∑ v ∈ p.vars, (create v) ((pderiv v) (p ^ 4)))) ≤ 8 * a ^ 2 * h.weigh ((stretch a) (p ^ 3 * ∑ v ∈ p.vars, (create v) ((pderiv v) p)))
  simp only [Finset.mul_sum, map_sum]
  --> ⊢ ∑ i ∈ p.vars, (3 + 2 * a ^ 2) * h.weigh ((stretch a) ((create i) ((pderiv i) (p ^ 4)))) ≤ ∑ i ∈ p.vars, 8 * a ^ 2 * h.weigh ((stretch a) (p ^ 3 * (create i) ((pderiv i) p)))
  refine Finset.sum_le_sum fun v _ => ?_
  --> v : σ;  x✝ : v ∈ p.vars
  --> ⊢ (3 + 2 * a ^ 2) * h.weigh ((stretch a) ((create v) ((pderiv v) (p ^ 4)))) ≤ 8 * a ^ 2 * h.weigh ((stretch a) (p ^ 3 * (create v) ((pderiv v) p)))
  have chain : create v (pderiv v (p ^ 4)) =
      (4 : ℝ) • (p ^ 3 * create v (pderiv v p)) - (12 : ℝ) • (p * pderiv v p) ^ 2 := by
    simp only [create_apply, pderiv_pow, pderiv_mul, Derivation.map_natCast, smul_eq_C_mul,
      map_ofNat]
    --> ⊢ X v * (↑4 * p ^ (4 - 1) * (pderiv v) p) - ((0 * p ^ (4 - 1) + ↑4 * (↑(4 - 1) * p ^ (4 - 1 - 1) * (pderiv v) p)) * (pderiv v) p + ↑4 * p ^ (4 - 1) * (pderiv v) ((pderiv v) p)) = 4 * (p ^ 3 * (X v * (pderiv v) p - (pderiv v) ((pderiv v) p))) - 12 * (p * (pderiv v) p) ^ 2
    ring
  have := janson_term_le ha hε v h
  --> this : h.weigh ((stretch a) ((create v) ((pderiv v) (p ^ 4)))) ≤ 8 * a ^ 2 * h.weigh ((stretch a) ((p * (pderiv v) p) ^ 2))
  simp only [chain, map_sub, map_smul, smul_eq_mul] at this ⊢
  --> this : 4 * h.weigh ((stretch a) (p ^ 3 * (create v) ((pderiv v) p))) - 12 * … ≤ 8 * a ^ 2 * h.weigh ((stretch a) ((p * (pderiv v) p) ^ 2))
  --> ⊢ (3 + 2 * a ^ 2) * (4 * … - 12 * h.weigh ((stretch a) ((p * (pderiv v) p) ^ 2))) ≤ 8 * a ^ 2 * h.weigh ((stretch a) (p ^ 3 * (create v) ((pderiv v) p)))
  linarith

/-! ## Moving polynomials -/

/-- A combination of fixed polynomials with smooth coefficients, and its velocity. -/
inductive IsPath : (ℝ → MvPolynomial σ ℝ) → (ℝ → MvPolynomial σ ℝ) → Prop
  | const (p : MvPolynomial σ ℝ) : IsPath (fun _ => p) fun _ => 0
  | smul {c : ℝ → ℝ} {P P' : ℝ → MvPolynomial σ ℝ} : ContDiff ℝ 1 c → IsPath P P' →
    IsPath (fun t => c t • P t) fun t => deriv c t • P t + c t • P' t
  | add {P P' Q Q' : ℝ → MvPolynomial σ ℝ} : IsPath P P' → IsPath Q Q' →
    IsPath (fun t => P t + Q t) fun t => P' t + Q' t

namespace IsPath

/-- The product rule, for a moving linear map. -/
theorem apply (h : IsPath P P') (L L' : ℝ → MvPolynomial σ ℝ →ₗ[ℝ] MvPolynomial σ ℝ)
    (hL : ∀ p, IsPath (L · p) (L' · p)) :
    IsPath (fun t => L t (P t)) fun t => L' t (P t) + L t (P' t) := by
  induction h with
  --> p : MvPolynomial σ ℝ
  --> ⊢ IsPath (fun t => (L t) ((fun x => p) t)) fun t => (L' t) ((fun x => p) t) + (L t) ((fun x => 0) t)
  | const p => simpa using hL p
  --> c✝ : ℝ → ℝ;  hc : ContDiff ℝ 1 c✝;  a✝ : IsPath P✝ P'✝
  --> ih : IsPath (fun t => (L t) (P✝ t)) fun t => (L' t) (P✝ t) + (L t) (P'✝ t)
  --> ⊢ IsPath (fun t => (L t) ((fun t => c✝ t • P✝ t) t)) fun t => (L' t) ((fun t => c✝ t • P✝ t) t) + (L t) ((fun t => deriv c✝ t • P✝ t + c✝ t • P'✝ t) t)
  | smul hc _ ih => simpa [add_left_comm] using ih.smul hc
  --> a✝¹ : IsPath P✝ P'✝;  a✝ : IsPath Q✝ Q'✝
  --> hP : IsPath (fun t => (L t) (P✝ t)) fun t => (L' t) (P✝ t) + (L t) (P'✝ t)
  --> hQ : IsPath (fun t => (L t) (Q✝ t)) fun t => (L' t) (Q✝ t) + (L t) (Q'✝ t)
  --> ⊢ IsPath (fun t => (L t) ((fun t => P✝ t + Q✝ t) t)) fun t => (L' t) ((fun t => P✝ t + Q✝ t) t) + (L t) ((fun t => P'✝ t + Q'✝ t) t)
  | add _ _ hP hQ => simpa only [map_add, add_add_add_comm] using hP.add hQ

theorem map (h : IsPath P P') (L : MvPolynomial σ ℝ →ₗ[ℝ] MvPolynomial σ ℝ) :
    IsPath (fun t => L (P t)) fun t => L (P' t) := by
  simpa using h.apply (fun _ => L) 0 fun _ => .const _

theorem mul (hP : IsPath P P') (hQ : IsPath Q Q') :
    IsPath (fun t => P t * Q t) fun t => P' t * Q t + P t * Q' t :=
  hQ.apply (.mulLeft ℝ <| P ·) (.mulLeft ℝ <| P' ·) fun q => hP.map (.mulRight ℝ q)

/-- For a short time, one random variable with all moments dominates a path and its velocity. -/
theorem exists_bound (h : IsPath P P') (s : ℝ) : ∃ g, Moderate g ∧
    ∀ ω, ∀ t ∈ Metric.closedBall s 1, ‖draw (P t) ω‖ ≤ g ω ∧ ‖draw (P' t) ω‖ ≤ g ω ∧
      HasDerivAt (fun t => draw (P t) ω) (draw (P' t) ω) t := by
  induction h with
  --> p : MvPolynomial σ ℝ
  --> ⊢ ∃ g, Moderate g ∧ ∀ (ω : σ → ℝ), ∀ t ∈ Metric.closedBall s 1, ‖draw ((fun x => p) t) ω‖ ≤ g ω ∧ ‖draw ((fun x => 0) t) ω‖ ≤ g ω ∧ HasDerivAt (fun t => draw ((fun x => p) t) ω) (draw ((fun x => 0) t) ω) t
  | const p => exact ⟨(‖draw p ·‖), (moderate_draw p).mono (by fun_prop) (by simp),
      by simp [draw, hasDerivAt_const]⟩
  | @smul c _ _ hc _ ih =>
    --> c : ℝ → ℝ;  hc : ContDiff ℝ 1 c;  a✝ : IsPath P✝ P'✝
    --> ih : ∃ g, Moderate g ∧ ∀ (ω : σ → ℝ), ∀ t ∈ Metric.closedBall s 1, ‖draw (P✝ t) ω‖ ≤ g ω ∧ ‖draw (P'✝ t) ω‖ ≤ g ω ∧ HasDerivAt (fun t => draw (P✝ t) ω) (draw (P'✝ t) ω) t
    --> ⊢ ∃ g, Moderate g ∧ ∀ (ω : σ → ℝ), ∀ t ∈ Metric.closedBall s 1, ‖draw ((fun t => c t • P✝ t) t) ω‖ ≤ g ω ∧ ‖draw ((fun t => deriv c t • P✝ t + c t • P'✝ t) t) ω‖ ≤ g ω ∧ HasDerivAt (fun t => draw ((fun t => c t • P✝ t) t) ω) (draw ((fun t => deriv c t • P✝ t + c t • P'✝ t) t) ω) t
    obtain ⟨g, hg, ih⟩ := ih
    --> g : (σ → ℝ) → ℝ;  hg : Moderate g
    --> ih : ∀ (ω : σ → ℝ), ∀ t ∈ Metric.closedBall s 1, ‖draw (P✝ t) ω‖ ≤ g ω ∧ ‖draw (P'✝ t) ω‖ ≤ g ω ∧ HasDerivAt (fun t => draw (P✝ t) ω) (draw (P'✝ t) ω) t
    obtain ⟨K, hK⟩ := (isCompact_closedBall s 1).exists_bound_of_continuousOn
      (hc.continuous_deriv_one.norm.fun_add hc.continuous.norm).continuousOn
    --> K : ℝ;  hK : ∀ x ∈ Metric.closedBall s 1, ‖‖deriv c x‖ + ‖c x‖‖ ≤ K
    refine ⟨(K * g ·), by fun_prop, fun ω t ht => ?_⟩
    --> ω : σ → ℝ;  t : ℝ;  ht : t ∈ Metric.closedBall s 1
    --> ⊢ ‖draw ((fun t => c t • P✝ t) t) ω‖ ≤ (fun x => K * g x) ω ∧ … ≤ (fun x => K * g x) ω ∧ …
    obtain ⟨value, slope, chain⟩ := ih ω t ht
    --> value : ‖draw (P✝ t) ω‖ ≤ g ω;  slope : ‖draw (P'✝ t) ω‖ ≤ g ω
    --> chain : HasDerivAt (fun t => draw (P✝ t) ω) (draw (P'✝ t) ω) t
    have := (norm_nonneg _).trans value
    --> this : 0 ≤ g ω
    simp only [draw, map_add, smul_eval] at value slope ⊢
    --> value : ‖(eval ω) (P✝ t)‖ ≤ g ω;  slope : ‖(eval ω) (P'✝ t)‖ ≤ g ω
    --> ⊢ ‖c t * (eval ω) (P✝ t)‖ ≤ K * g ω ∧ ‖deriv c t * (eval ω) (P✝ t) + c t * (eval ω) (P'✝ t)‖ ≤ K * g ω ∧ HasDerivAt (fun t => c t * (eval ω) (P✝ t)) (deriv c t * (eval ω) (P✝ t) + c t * (eval ω) (P'✝ t)) t
    grw [← (le_norm_self _).trans (hK t ht), norm_add_le, norm_mul, norm_mul, norm_mul, value,
      slope, add_mul]
    --> ⊢ ‖c t‖ * g ω ≤ ‖deriv c t‖ * g ω + ‖c t‖ * g ω ∧ ‖deriv c t‖ * g ω + ‖c t‖ * g ω ≤ ‖deriv c t‖ * g ω + ‖c t‖ * g ω ∧ …
    exact ⟨le_add_of_nonneg_left (by positivity), le_rfl,
      (hc.differentiable one_ne_zero t).hasDerivAt.mul chain⟩
  | add _ _ hP hQ =>
    --> a✝¹ : IsPath P✝ P'✝;  a✝ : IsPath Q✝ Q'✝
    --> hP : ∃ g, Moderate g ∧ ∀ (ω : σ → ℝ), ∀ t ∈ Metric.closedBall s 1, ‖draw (P✝ t) ω‖ ≤ g ω ∧ ‖draw (P'✝ t) ω‖ ≤ g ω ∧ HasDerivAt (fun t => draw (P✝ t) ω) (draw (P'✝ t) ω) t
    --> hQ : ∃ g, Moderate g ∧ ∀ (ω : σ → ℝ), ∀ t ∈ Metric.closedBall s 1, ‖draw (Q✝ t) ω‖ ≤ g ω ∧ ‖draw (Q'✝ t) ω‖ ≤ g ω ∧ HasDerivAt (fun t => draw (Q✝ t) ω) (draw (Q'✝ t) ω) t
    --> ⊢ ∃ g, Moderate g ∧ ∀ (ω : σ → ℝ), ∀ t ∈ Metric.closedBall s 1, ‖draw ((fun t => P✝ t + Q✝ t) t) ω‖ ≤ g ω ∧ ‖draw ((fun t => P'✝ t + Q'✝ t) t) ω‖ ≤ g ω ∧ HasDerivAt (fun t => draw ((fun t => P✝ t + Q✝ t) t) ω) (draw ((fun t => P'✝ t + Q'✝ t) t) ω) t
    obtain ⟨⟨f, hf, hP⟩, g, hg, hQ⟩ := And.intro hP hQ
    --> f : (σ → ℝ) → ℝ;  hf : Moderate f
    --> hP : ∀ (ω : σ → ℝ), ∀ t ∈ Metric.closedBall s 1, ‖draw (P✝ t) ω‖ ≤ f ω ∧ ‖draw (P'✝ t) ω‖ ≤ f ω ∧ …
    --> g : (σ → ℝ) → ℝ;  hg : Moderate g
    --> hQ : ∀ (ω : σ → ℝ), ∀ t ∈ Metric.closedBall s 1, ‖draw (Q✝ t) ω‖ ≤ g ω ∧ ‖draw (Q'✝ t) ω‖ ≤ g ω ∧ HasDerivAt (fun t => draw (Q✝ t) ω) (draw (Q'✝ t) ω) t
    simp only [draw, map_add]
    --> ⊢ ∃ g, Moderate g ∧ ∀ (ω : σ → ℝ), ∀ t ∈ Metric.closedBall s 1, ‖(eval ω) (P✝ t) + (eval ω) (Q✝ t)‖ ≤ g ω ∧ ‖(eval ω) (P'✝ t) + (eval ω) (Q'✝ t)‖ ≤ g ω ∧ HasDerivAt (fun t => (eval ω) (P✝ t) + (eval ω) (Q✝ t)) ((eval ω) (P'✝ t) + (eval ω) (Q'✝ t)) t
    exact ⟨_, hf.add hg, fun ω t ht => ⟨norm_add_le_of_le (hP ω t ht).1 (hQ ω t ht).1,
      norm_add_le_of_le (hP ω t ht).2.1 (hQ ω t ht).2.1, (hP ω t ht).2.2.add (hQ ω t ht).2.2⟩⟩

/-- So we may differentiate under the integral. -/
theorem hasDerivAt_integral (h : IsPath P P') (ε s : ℝ) :
    HasDerivAt (fun t => ∫ ω, √(draw (P t) ω + ε) ^ 3 ∂noise σ)
      (3 / 2 * ((moderate_draw (P s)).add (.const ε)).sqrt.weigh (P' s)) s := by
  obtain ⟨g, hg, bound⟩ := h.exists_bound s
  --> g : (σ → ℝ) → ℝ;  hg : Moderate g
  --> bound : ∀ (ω : σ → ℝ), ∀ t ∈ Metric.closedBall s 1, ‖draw (P t) ω‖ ≤ g ω ∧ ‖draw (P' t) ω‖ ≤ g ω ∧ HasDerivAt (fun t => draw (P t) ω) (draw (P' t) ω) t
  have outer (x : ℝ) : HasDerivAt (√· ^ 3) (3 / 2 * √x) x := by
    have eq (x : ℝ) : x ^ (1 / 2 + 1 : ℝ) = √x ^ 3 := by
      rcases lt_or_ge x 0 with neg | pos
      --> neg : x < 0
      · rw [rpow_add_one neg.ne, ← sqrt_eq_rpow]
        --> ⊢ √x * x = √x ^ 3
        simp [sqrt_eq_zero'.2 neg.le]
      --> pos : 0 ≤ x
      · rw [rpow_add_one' pos (by norm_num), ← sqrt_eq_rpow, pow_succ', sq_sqrt pos]
    exact funext eq ▸ (hasDerivAt_rpow_const (.inr (by norm_num))).congr_deriv
      (by norm_num [sqrt_eq_rpow])
  have int (t) := (((moderate_draw (P t)).add (.const ε)).sqrt.pow 3).integrable
  --> int : ∀ (t : ℝ), Integrable (fun ω => √(draw (P t) ω + ε) ^ 3) (noise σ)
  refine (hasDerivAt_integral_of_dominated_loc_of_deriv_le
    (F' := fun t ω => 3 / 2 * (√(draw (P t) ω + ε) * draw (P' t) ω))
    (bound := fun ω => 3 / 2 * (√(g ω + ε) * g ω)) (Metric.closedBall_mem_nhds s one_pos)
    (.of_forall (int · |>.1)) (int s) (Measurable.aestronglyMeasurable (by fun_prop))
    (.of_forall fun ω t ht => ?_) (Moderate.integrable (by fun_prop)) (.of_forall fun ω t ht =>
      ((outer _).comp t ((bound ω t ht).2.2.add_const ε)).congr_deriv (mul_assoc ..))).2.congr_deriv
    (integral_const_mul ..)
  --> ω : σ → ℝ;  t : ℝ;  ht : t ∈ Metric.closedBall s 1
  --> ⊢ ‖3 / 2 * (√(draw (P t) ω + ε) * draw (P' t) ω)‖ ≤ 3 / 2 * (√(g ω + ε) * g ω)
  rw [norm_mul, norm_mul, norm_of_nonneg (by norm_num), norm_of_nonneg (sqrt_nonneg _)]
  --> ⊢ 3 / 2 * (√(draw (P t) ω + ε) * ‖draw (P' t) ω‖) ≤ 3 / 2 * (√(g ω + ε) * g ω)
  gcongr
  --> ⊢ draw (P t) ω ≤ g ω
  exacts [le_of_abs_le (bound ω t ht).1, (bound ω t ht).2.1]

end IsPath

/-- Scaling the jets smoothly gives a path. -/
theorem isPath_scaleJets {w : Multiset σ → ℝ → ℝ} (h : ∀ μ, ContDiff ℝ 1 (w μ))
    (p : MvPolynomial σ ℝ) :
    IsPath (fun t => scaleJets (w · t) p) fun t => scaleJets (fun μ => deriv (w μ) t) p := by
  induction p using create_induction generalizing w with
  --> c : ℝ
  --> ⊢ IsPath (fun t => (scaleJets fun x => w x t) (C c)) fun t => (scaleJets fun μ => deriv (w μ) t) (C c)
  | const c => simpa using (IsPath.const (C c)).smul (h 0)
  --> q : MvPolynomial σ ℝ
  --> hp : ∀ {w : Multiset σ → ℝ → ℝ}, (∀ (μ : Multiset σ), ContDiff ℝ 1 (w μ)) → IsPath (fun t => (scaleJets fun x => w x t) p) fun t => (scaleJets fun μ => deriv (w μ) t) p
  --> hq : ∀ {w : Multiset σ → ℝ → ℝ}, (∀ (μ : Multiset σ), ContDiff ℝ 1 (w μ)) → IsPath (fun t => (scaleJets fun x => w x t) q) fun t => (scaleJets fun μ => deriv (w μ) t) q
  --> ⊢ IsPath (fun t => (scaleJets fun x => w x t) (p + q)) fun t => (scaleJets fun μ => deriv (w μ) t) (p + q)
  | add p q hp hq => simpa using (hp h).add (hq h)
  --> v : σ
  --> ih : ∀ {w : Multiset σ → ℝ → ℝ}, (∀ (μ : Multiset σ), ContDiff ℝ 1 (w μ)) → IsPath (fun t => (scaleJets fun x => w x t) p) fun t => (scaleJets fun μ => deriv (w μ) t) p
  --> ⊢ IsPath (fun t => (scaleJets fun x => w x t) ((create v) p)) fun t => (scaleJets fun μ => deriv (w μ) t) ((create v) p)
  | create v p ih => simpa only [scaleJets_create] using (ih fun _ => h _).map (create v)

/-- The velocity of a stretch. -/
theorem scaleJets_deriv_pow {b : ℝ → ℝ} (h : HasDerivAt b (r * b a) a) (p : MvPolynomial σ ℝ) :
    scaleJets (fun μ => deriv (b · ^ μ.card) a) p = r • stretch (b a) (quanta p) :=
  ext_jet fun μ => by
    --> ⊢ (jet μ) ((scaleJets fun μ => deriv (fun x => b x ^ μ.card) a) p) = (jet μ) (r • (stretch (b a)) (quanta p))
    simp only [jet_scaleJets, (h.fun_pow _).deriv, map_smul, jet_stretch, quanta]
    --> ⊢ ↑μ.card * b a ^ (μ.card - 1) * (r * b a) * (jet μ) p = r • (b a ^ μ.card * (↑μ.card * (jet μ) p))
    cases μ.card <;> simp; /-> n✝ : ℕ  ⊢ (↑n✝ + 1) * b a ^ n✝ * (r * b a) * (jet μ) p = r * (b a ^ (n✝ + 1) * ((↑n✝ + 1) * (jet μ) p)) -/ ring

/-- **Nelson's inequality**, from the fourth norm to the sixth. -/
theorem mean_pow_six_le (h : mean (stretch √(5 / 3) p ^ 4) ≤ m) : mean (p ^ 6) ≤ √m ^ 3 := by
  -- A small `ε` keeps the square root smooth.
  refine ge_of_tendsto (x := nhdsWithin 0 (.Ioi 0)) (f := fun ε => √(m + ε) ^ 3)
    (tendsto_nhdsWithin_of_tendsto_nhds (Continuous.tendsto' (by fun_prop) _ _ (by simp)))
    (eventually_nhdsWithin_of_forall fun ε (hε : 0 < ε) => ?_)
  -- Janson's path, and the velocity of the fourth power along it.
  --> ε : ℝ;  hε : 0 < ε  ⊢ mean (p ^ 6) ≤ √(m + ε) ^ 3
  let b (a : ℝ) := √(5 / (3 + 2 * a ^ 2))
  have smooth : ContDiff ℝ 1 b := by fun_prop (disch := intro; positivity)
  have rate (a) : HasDerivAt b (-2 * a / (3 + 2 * a ^ 2) * b a) a := by
    refine (((hasDerivAt_const a 5).fun_div (((hasDerivAt_pow 2 a).const_mul 2).const_add 3)
      (by positivity)).sqrt (by positivity)).congr_deriv (div_eq_of_eq_mul (by positivity) ?_)
    --> ⊢ (0 * (3 + 2 * a ^ 2) - 5 * (2 * (↑2 * a ^ (2 - 1)))) / (3 + 2 * a ^ 2) ^ 2 = -2 * a / (3 + 2 * a ^ 2) * b a * (2 * √(5 / (3 + 2 * a ^ 2)))
    rw [mul_mul_mul_comm _ (b a), mul_self_sqrt (by positivity)]
    --> ⊢ … = -2 * a / (3 + 2 * a ^ 2) * 2 * (5 / (3 + 2 * a ^ 2))
    field
  have F : IsPath (fun a => stretch (b a) p) _ := isPath_scaleJets (smooth.pow ·.card) p
  --> F : IsPath (fun a => (stretch (b a)) p) fun t => (scaleJets fun μ => deriv (fun x => b x ^ μ.card) t) p
  have fourth : IsPath (fun a => stretch (b a) p ^ 4) fun a => (4 * (-2 * a / (3 + 2 * a ^ 2))) •
      (stretch (b a) p ^ 3 * quanta (stretch (b a) p)) := by
    have comm (r) : stretch r (quanta p) = quanta (stretch r p) :=
      ext_jet (by simp [quanta, mul_left_comm])
    simp only [scaleJets_deriv_pow (rate _), comm, smul_eq_C_mul, C_mul, map_ofNat] at F ⊢
    --> F : IsPath (fun a => (stretch (b a)) p) fun t => C (-2 * t / (3 + 2 * t ^ 2)) * quanta ((stretch (b t)) p)
    --> ⊢ IsPath (fun a => (stretch (b a)) p ^ 4) fun a => 4 * C (-2 * a / (3 + 2 * a ^ 2)) * …
    convert (F.mul F).mul (F.mul F) using 2 <;> ring
  -- By the mean value theorem, the mean is no larger at its end than at its start.
  have slope := (fourth.apply stretch _
    (isPath_scaleJets (w := fun μ a => a ^ μ.card) (by fun_prop))).hasDerivAt_integral ε
  -- By the mean value theorem, the integral is no larger at its end than at its start.
  --> slope : ∀ (s : ℝ), HasDerivAt (fun t => ∫ (ω : σ → ℝ), √(draw ((stretch t) ((stretch (b t)) p ^ 4)) ω + ε) ^ 3 ∂noise σ) (3 / 2 * ⋯.weigh ((scaleJets fun μ => deriv (fun a => a ^ μ.card) s) ((stretch (b s)) p ^ 4) + (stretch s) ((4 * (-2 * s / (3 + 2 * s ^ 2))) • ((stretch (b s)) p ^ 3 * quanta ((stretch (b s)) p))))) s
  obtain ⟨a, ⟨pos, lt⟩, eq⟩ := exists_hasDerivAt_eq_slope _ _ one_pos
    (HasDerivAt.continuousOn fun a _ => slope a) fun a _ => slope a
  --> a : ℝ
  --> eq : 3 / 2 * ⋯.weigh ((scaleJets fun μ => deriv (fun a => a ^ μ.card) a) ((stretch (b a)) p ^ 4) + (stretch a) ((4 * (-2 * a / (3 + 2 * a ^ 2))) • ((stretch (b a)) p ^ 3 * quanta ((stretch (b a)) p)))) = (∫ (ω : σ → ℝ), √(draw ((stretch 1) ((stretch (b 1)) p ^ 4)) ω + ε) ^ 3 ∂noise σ - ∫ (ω : σ → ℝ), √(draw ((stretch 0) ((stretch (b 0)) p ^ 4)) ω + ε) ^ 3 ∂noise σ) / (1 - 0)
  --> pos : 0 < a;  lt : a < 1
  have falls := eq.ge.trans (c := 0) <| by
    --> ⊢ 3 / 2 * ⋯.weigh ((scaleJets fun μ => deriv (fun a => a ^ μ.card) a) ((stretch (b a)) p ^ 4) + (stretch a) ((4 * (-2 * a / (3 + 2 * a ^ 2))) • ((stretch (b a)) p ^ 3 * quanta ((stretch (b a)) p)))) ≤ 0
    rw [scaleJets_deriv_pow ((hasDerivAt_id' a).congr_deriv (inv_mul_cancel₀ pos.ne').symm)]
    --> ⊢ 3 / 2 * ⋯.weigh (a⁻¹ • (stretch a) (quanta ((stretch (b a)) p ^ 4)) + …) ≤ 0
    have := janson_slope_le (a := a) (p := stretch (b a) p) (by nlinarith) hε
      ((moderate_draw _).add (.const ε)).sqrt
    --> this : (3 + 2 * a ^ 2) * ⋯.weigh ((stretch a) (quanta ((stretch (b a)) p ^ 4))) ≤ 8 * a ^ 2 * ⋯.weigh ((stretch a) ((stretch (b a)) p ^ 3 * quanta ((stretch (b a)) p)))
    simp only [map_add, map_smul, smul_eq_mul]
    --> ⊢ 3 / 2 * (a⁻¹ * ⋯.weigh ((stretch a) (quanta ((stretch (b a)) p ^ 4))) + 4 * (-2 * a / (3 + 2 * a ^ 2)) * ⋯.weigh ((stretch a) …)) ≤ 0
    field_simp at this ⊢
    --> this : … ≤ a ^ 2 * 8 * …
    --> ⊢ 3 * ((3 + 2 * a ^ 2) * … + -(2 * a ^ 2 * … * 4)) ≤ 2 * a * (3 + 2 * a ^ 2) * 0
    linarith
  -- At the end it bounds the sixth moment. At the start, the fourth power has shrunk to its mean.
  --> falls : (∫ (ω : σ → ℝ), √(draw ((stretch 1) ((stretch (b 1)) p ^ 4)) ω + ε) ^ 3 ∂noise σ - ∫ (ω : σ → ℝ), √(draw ((stretch 0) ((stretch (b 0)) p ^ 4)) ω + ε) ^ 3 ∂noise σ) / (1 - 0) ≤ 0
  rw [sub_zero, div_one, sub_nonpos, show b 1 = 1 by norm_num [b],
    show b 0 = √(5 / 3) by simp [b], stretch_one, stretch_one, stretch_zero] at falls
  --> falls : ∫ (ω : σ → ℝ), √(draw (p ^ 4) ω + ε) ^ 3 ∂noise σ ≤ ∫ (ω : σ → ℝ), √(draw (C (mean ((stretch √(5 / 3)) p ^ 4))) ω + ε) ^ 3 ∂noise σ
  rw [← integral_draw]
  --> ⊢ ∫ (ω : σ → ℝ), draw (p ^ 6) ω ∂noise σ ≤ √(m + ε) ^ 3
  refine (integral_mono (moderate_draw _).integrable
    (((moderate_draw _).add (.const ε)).sqrt.pow 3).integrable fun ω => ?_).trans (falls.trans ?_)
  --> ω : σ → ℝ  ⊢ draw (p ^ 6) ω ≤ √(draw (p ^ 4) ω + ε) ^ 3
  · simp only [draw, map_pow, pow_mul _ 2 3]
    --> ⊢ ((eval ω) p ^ 2) ^ 3 ≤ √((eval ω) p ^ 4 + ε) ^ 3
    exact pow_le_pow_left₀ (sq_nonneg _) (le_sqrt_of_sq_le (by linarith)) 3
  --> ⊢ ∫ (ω : σ → ℝ), √(draw (C (mean ((stretch √(5 / 3)) p ^ 4))) ω + ε) ^ 3 ∂noise σ ≤ √(m + ε) ^ 3
  · simp only [draw, eval_C, integral_const, probReal_univ, one_smul]
    --> ⊢ √(mean ((stretch √(5 / 3)) p ^ 4) + ε) ^ 3 ≤ √(m + ε) ^ 3
    grw [h]

end Jellium.Flow

end Flow.Nelson

section Flow.Given

/-! # Conditional means

Let `z` be some orthonormal linear forms. To condition on their values, we substitute those in a
polynomial, and leave the noise across `z` alone. Its mean is then a polynomial in the values, whose
coefficients in the Hermite basis are those of its tilted mean.

Nelson's inequality also holds given `z`, and then it stretches only across `z`. That alone would
destroy the sparseness of a polynomial, since each form involves many variables. But if we also
dilate along `z`, then the result is just an average of tilts, stretched in the usual way. -/

open MvPolynomial Finset

namespace Jellium.Flow

variable {σ ι : Type*} {p ℓ : MvPolynomial σ ℝ} {r : ℝ} {n : ℕ} {c : ℕ → ℕ → ℝ}

/-- Stein's identity, in any direction. -/
theorem mean_linearForm_mul (hℓ : ℓ ∈ linearForms σ) (p : MvPolynomial σ ℝ) :
    mean (ℓ * p) = mean (dirDeriv (slopes ℓ) p) := by
  classical
  rw [dirDeriv_eq_sum _ fun _ => pderiv_eq_zero_of_notMem_vars]
  --> ⊢ mean (ℓ * p) = mean (∑ v ∈ p.vars, slopes ℓ v • (pderiv v) p)
  induction hℓ using Submodule.span_induction with
  | mem _ mem =>
    --> mem : x✝ ∈ Set.range X  ⊢ mean (x✝ * p) = mean (∑ v ∈ p.vars, slopes x✝ v • (pderiv v) p)
    obtain ⟨v, rfl⟩ := mem
    --> v : σ  ⊢ mean (X v * p) = mean (∑ v_1 ∈ p.vars, slopes (X v) v_1 • (pderiv v_1) p)
    simp +contextual [mean_X_mul, slopes, Pi.single_apply, apply_ite mean,
      pderiv_eq_zero_of_notMem_vars]
  | _ => simp [slopes, add_mul, sum_add_distrib, mul_sum, mul_assoc, *]

/-- Multiplies every variable by `r`. -/
noncomputable def dilate (r : ℝ) : MvPolynomial σ ℝ →ₐ[ℝ] MvPolynomial σ ℝ := aeval (r • X ·)

@[simp] theorem dilate_X (v : σ) : dilate r (X v) = r • X v := aeval_X ..

theorem pderiv_dilate (v : σ) : pderiv v (dilate r p) = r • dilate r (pderiv v p) := by
  classical
  induction p using MvPolynomial.induction_on <;>
    simp [Pi.single_apply, apply_ite (dilate r), *]

section Frame

variable [Fintype ι] (z : ι → MvPolynomial σ ℝ) {x : ι → ℝ}

/-- Gives the forms `z` the values `x`. -/
noncomputable def given (x : ι → ℝ) : MvPolynomial σ ℝ →ₐ[ℝ] MvPolynomial σ ℝ :=
  aeval fun v => X v + ∑ k, slopes (z k) v • (C (x k) - z k)

@[simp] theorem given_X (v : σ) : given z x (X v) = X v + ∑ k, slopes (z k) v • (C (x k) - z k) :=
  aeval_X ..

/-- The mean given `z = x` is a polynomial in `x`. To differentiate it, we differentiate along `z`
first. -/
theorem exists_givenMean : ∃ Γ : MvPolynomial σ ℝ →ₗ[ℝ] MvPolynomial ι ℝ, ∀ p,
    (∀ x, eval x (Γ p) = mean (given z x p)) ∧
      ∀ k, pderiv k (Γ p) = Γ (dirDeriv (slopes (z k)) p) := by
  classical
  -- The induction needs a further factor `P`, which doesn't depend on `x`.
  have all (p P) : ∃ q : MvPolynomial ι ℝ, ∀ x, eval x q = mean (P * given z x p) ∧
      ∀ k, eval x (pderiv k q) = mean (P * given z x (dirDeriv (slopes (z k)) p)) := by
    induction p using MvPolynomial.induction_on generalizing P with
    --> c : ℝ
    --> ⊢ ∃ q, ∀ (x : ι → ℝ), (eval x) q = mean (P * (given z x) (C c)) ∧ ∀ (k : ι), (eval x) ((pderiv k) q) = mean (P * (given z x) ((dirDeriv (slopes (z k))) (C c)))
    | C c => exact ⟨C (mean (P * C c)), by simp⟩
    | add p q hp hq =>
      --> q : MvPolynomial σ ℝ
      --> hp : ∀ (P : MvPolynomial σ ℝ), ∃ q, ∀ (x : ι → ℝ), (eval x) q = mean (P * (given z x) p) ∧ ∀ (k : ι), (eval x) ((pderiv k) q) = mean (P * (given z x) ((dirDeriv (slopes (z k))) p))
      --> hq : ∀ (P : MvPolynomial σ ℝ), ∃ q_1, ∀ (x : ι → ℝ), (eval x) q_1 = mean (P * (given z x) q) ∧ ∀ (k : ι), (eval x) ((pderiv k) q_1) = mean (P * (given z x) ((dirDeriv (slopes (z k))) q))
      --> ⊢ ∃ q_1, ∀ (x : ι → ℝ), (eval x) q_1 = mean (P * (given z x) (p + q)) ∧ ∀ (k : ι), (eval x) ((pderiv k) q_1) = mean (P * (given z x) ((dirDeriv (slopes (z k))) (p + q)))
      choose p hp using hp P
      --> hp✝ : ∀ (P : MvPolynomial σ ℝ), ∃ q, ∀ (x : ι → ℝ), (eval x) q = mean (P * (given z x) p✝) ∧ ∀ (k : ι), (eval x) ((pderiv k) q) = mean (P * (given z x) ((dirDeriv (slopes (z k))) p✝))
      --> p : MvPolynomial ι ℝ
      --> hp : ∀ (x : ι → ℝ), (eval x) p = mean (P * (given z x) p✝) ∧ ∀ (k : ι), (eval x) ((pderiv k) p) = mean (P * (given z x) ((dirDeriv (slopes (z k))) p✝))
      --> ⊢ ∃ q_1, ∀ (x : ι → ℝ), (eval x) q_1 = mean (P * (given z x) (p✝ + q)) ∧ ∀ (k : ι), (eval x) ((pderiv k) q_1) = mean (P * (given z x) ((dirDeriv (slopes (z k))) (p✝ + q)))
      choose q hq using hq P
      --> hq✝ : ∀ (P : MvPolynomial σ ℝ), ∃ q, ∀ (x : ι → ℝ), (eval x) q = mean (P * (given z x) q✝) ∧ ∀ (k : ι), (eval x) ((pderiv k) q) = mean (P * (given z x) ((dirDeriv (slopes (z k))) q✝))
      --> q : MvPolynomial ι ℝ
      --> hq : ∀ (x : ι → ℝ), (eval x) q = mean (P * (given z x) q✝) ∧ ∀ (k : ι), (eval x) ((pderiv k) q) = mean (P * (given z x) ((dirDeriv (slopes (z k))) q✝))
      --> ⊢ ∃ q, ∀ (x : ι → ℝ), (eval x) q = mean (P * (given z x) (p✝ + q✝)) ∧ ∀ (k : ι), (eval x) ((pderiv k) q) = mean (P * (given z x) ((dirDeriv (slopes (z k))) (p✝ + q✝)))
      exact ⟨p + q, by simp [hp, hq, mul_add]⟩
    | mul_X p v ih =>
      --> v : σ
      --> ih : ∀ (P : MvPolynomial σ ℝ), ∃ q, ∀ (x : ι → ℝ), (eval x) q = mean (P * (given z x) p) ∧ ∀ (k : ι), (eval x) ((pderiv k) q) = mean (P * (given z x) ((dirDeriv (slopes (z k))) p))
      --> ⊢ ∃ q, ∀ (x : ι → ℝ), (eval x) q = mean (P * (given z x) (p * X v)) ∧ ∀ (k : ι), (eval x) ((pderiv k) q) = mean (P * (given z x) ((dirDeriv (slopes (z k))) (p * X v)))
      choose q hq using ih
      --> q : MvPolynomial σ ℝ → MvPolynomial ι ℝ
      --> hq : ∀ (P : MvPolynomial σ ℝ) (x : ι → ℝ), (eval x) (q P) = mean (P * (given z x) p) ∧ ∀ (k : ι), (eval x) ((pderiv k) (q P)) = mean (P * (given z x) ((dirDeriv (slopes (z k))) p))
      refine ⟨q (P * given z 0 (X v)) + (∑ k, slopes (z k) v • X k) * q P, fun x => ?_⟩
      --> x : ι → ℝ
      --> ⊢ (eval x) (q (P * (given z 0) (X v)) + (∑ k, slopes (z k) v • X k) * q P) = mean (P * (given z x) (p * X v)) ∧ ∀ (k : ι), (eval x) ((pderiv k) (q (P * (given z 0) (X v)) + (∑ k, slopes (z k) v • X k) * q P)) = …
      have step (Q) : P * (Q * given z x (X v)) =
          P * given z 0 (X v) * Q + (∑ k, slopes (z k) v * x k) • (P * Q) := by
        simp [smul_eq_C_mul, mul_sub]
        --> ⊢ P * (Q * (X v + (∑ x_1, C (slopes (z x_1) v) * C (x x_1) - ∑ x, C (slopes (z x) v) * z x))) = P * (X v + -∑ x, C (slopes (z x) v) * z x) * Q + (∑ x_1, C (slopes (z x_1) v) * C (x x_1)) * (P * Q)
        ring
      simp [-given_X, -Derivation.leibniz, pderiv_mul, Derivation.leibniz (dirDeriv _), hq, mul_add,
        mul_comm (given z x (X v)), step, Pi.single_apply, mul_comm _ (C _), C_mul', add_left_comm]
  choose Γ hΓ using (all · 1)
  --> Γ : MvPolynomial σ ℝ → MvPolynomial ι ℝ
  --> hΓ : ∀ (x : MvPolynomial σ ℝ) (x_1 : ι → ℝ), (eval x_1) (Γ x) = mean (1 * (given z x_1) x) ∧ ∀ (k : ι), (eval x_1) ((pderiv k) (Γ x)) = mean (1 * (given z x_1) ((dirDeriv (slopes (z k))) x))
  refine ⟨⟨⟨Γ, ?_⟩, ?_⟩, ?_⟩ <;> simp [MvPolynomial.funext_iff, hΓ]

/-- The mean given `z`, as a polynomial in the values of `z`. -/
noncomputable def givenMean : MvPolynomial σ ℝ →ₗ[ℝ] MvPolynomial ι ℝ := (exists_givenMean z).choose

theorem eval_givenMean : eval x (givenMean z p) = mean (given z x p) :=
  ((exists_givenMean z).choose_spec p).1 x

theorem pderiv_givenMean (k : ι) :
    pderiv k (givenMean z p) = givenMean z (dirDeriv (slopes (z k)) p) :=
  ((exists_givenMean z).choose_spec p).2 k

theorem exists_across (r : ℝ) : ∃ K : MvPolynomial σ ℝ →ₗ[ℝ] MvPolynomial σ ℝ,
    ∀ p μ, jet μ (K p) = r ^ μ.card * mean (dilate r (givenMean z (derivs μ p))) := by
  choose K hK using fun p => (exists_within p).elim fun S hS => exists_jet (S := S)
    (f := fun μ => r ^ μ.card * mean (dilate r (givenMean z (derivs μ p))))
    fun μ ne => hS μ fun zero => by simp [zero] at ne
  --> K : MvPolynomial σ ℝ → MvPolynomial σ ℝ
  --> hK : ∀ (p : MvPolynomial σ ℝ) (μ : Multiset σ), (jet μ) (K p) = r ^ μ.card * mean ((dilate r) ((givenMean z) ((derivs μ) p)))
  exact ⟨⟨⟨K, fun p q => ext_jet (by simp [hK, mul_add])⟩,
    fun c p => ext_jet (by simp [hK, mul_left_comm])⟩, hK⟩

/-- Stretches by `r` across `z`, and dilates by `r` along it. -/
noncomputable def across (r : ℝ) : MvPolynomial σ ℝ →ₗ[ℝ] MvPolynomial σ ℝ :=
  (exists_across z r).choose

theorem jet_across (μ : Multiset σ) :
    jet μ (across z r p) = r ^ μ.card * mean (dilate r (givenMean z (derivs μ p))) :=
  (exists_across z r).choose_spec p μ

theorem pderiv_across (v : σ) : pderiv v (across z r p) = r • across z r (pderiv v p) :=
  ext_jet (by simp [← jet_cons, jet_across, derivs_cons, pow_succ', mul_assoc])

theorem dirDeriv_across (e : σ → ℝ) :
    dirDeriv e (across z r p) = r • across z r (dirDeriv e p) := by
  rw [dirDeriv_eq_sum (s := p.vars), dirDeriv_eq_sum (s := p.vars)] <;>
    simp +contextual [pderiv_across, pderiv_eq_zero_of_notMem_vars, smul_sum, smul_comm r]

namespace IsFrame

variable {z} [DecidableEq ι] (h : IsFrame z)
include h

/-- A polynomial in `z` becomes a constant. -/
theorem given_aeval (q : MvPolynomial ι ℝ) : given z x (aeval z q) = C (eval x q) := by
  have linear {ℓ} (hℓ : ℓ ∈ linearForms σ) :
      given z x ℓ = ℓ + ∑ k, mean (ℓ * z k) • (C (x k) - z k) := by
    induction hℓ using Submodule.span_induction with
    | mem _ mem =>
      --> mem : x✝ ∈ Set.range X  ⊢ (given z x) x✝ = x✝ + ∑ k, mean (x✝ * z k) • (C (x k) - z k)
      obtain ⟨v, rfl⟩ := mem
      --> v : σ  ⊢ (given z x) (X v) = X v + ∑ k, mean (X v * z k) • (C (x k) - z k)
      simp [slopes, mean_X_mul]
    | _ => simp [add_mul, add_smul, sum_add_distrib, add_add_add_comm, smul_sum, smul_smul, *]
  induction q using MvPolynomial.induction_on <;>
    simp [-aeval_eq_bind₁, linear (h.linear _), h.mean_mul, *]

/-- Only the part of the gradient across `z` survives. -/
theorem pderiv_given (v : σ) : pderiv v (given z x p) =
    given z x (pderiv v p - ∑ k, slopes (z k) v • dirDeriv (slopes (z k)) p) := by
  classical
  induction p using MvPolynomial.induction_on with
  --> c : ℝ
  --> ⊢ (pderiv v) ((given z x) (C c)) = (given z x) ((pderiv v) (C c) - ∑ k, slopes (z k) v • (dirDeriv (slopes (z k))) (C c))
  | C c => simp
  --> q : MvPolynomial σ ℝ
  --> hp : (pderiv v) ((given z x) p) = (given z x) ((pderiv v) p - ∑ k, slopes (z k) v • (dirDeriv (slopes (z k))) p)
  --> hq : (pderiv v) ((given z x) q) = (given z x) ((pderiv v) q - ∑ k, slopes (z k) v • (dirDeriv (slopes (z k))) q)
  --> ⊢ (pderiv v) ((given z x) (p + q)) = (given z x) ((pderiv v) (p + q) - ∑ k, slopes (z k) v • (dirDeriv (slopes (z k))) (p + q))
  | add p q hp hq => simp [hp, hq, sum_add_distrib, add_sub_add_comm]
  | mul_X p w ih =>
    --> w : σ
    --> ih : (pderiv v) ((given z x) p) = (given z x) ((pderiv v) p - ∑ k, slopes (z k) v • (dirDeriv (slopes (z k))) p)
    --> ⊢ (pderiv v) ((given z x) (p * X w)) = (given z x) ((pderiv v) (p * X w) - ∑ k, slopes (z k) v • (dirDeriv (slopes (z k))) (p * X w))
    have step : pderiv v (given z x (X w)) =
        given z x (pderiv v (X w)) - ∑ k, slopes (z k) v • C (slopes (z k) w) := by
      simp [pderiv_linearForm (h.linear _), Pi.single_apply, smul_eq_C_mul, mul_comm,
        sub_eq_add_neg]
    simp [-given_X, step, ih, mul_sub, mul_sum, sum_add_distrib, add_sub_add_comm]

/-- What remains is uncorrelated with `z`. -/
theorem mean_mul_given (k : ι) : mean (z k * given z x p) = 0 := by
  have slope (j) : dirDeriv (slopes (z k)) (z j) = C (mean (z k * z j)) := by
    rw [mean_linearForm_mul (h.linear k), dirDeriv_eq_sum _ fun _ => pderiv_eq_zero_of_notMem_vars]
    --> ⊢ ∑ v ∈ (z j).vars, slopes (z k) v • (pderiv v) (z j) = C (mean (∑ v ∈ (z j).vars, slopes (z k) v • (pderiv v) (z j)))
    simp [pderiv_linearForm (h.linear j), smul_eq_C_mul]
  have flat : dirDeriv (slopes (z k)) (given z x p) = 0 := by
    induction p using MvPolynomial.induction_on <;> simp [h.mean_mul, smul_eq_C_mul, *]
  rw [mean_linearForm_mul (h.linear k), flat, map_zero]

/-- A tilt along `z` sees only the conditional mean. -/
theorem mean_tilt (t : ι → ℝ) (p : MvPolynomial σ ℝ) :
    mean (tilt (slopes (∑ k, t k • z k)) p) = mean (tilt t (givenMean z p)) := by
  have const (c) : givenMean z (C c) = C c := MvPolynomial.funext (by simp [eval_givenMean])
  have step (v p) : givenMean z (create v p) = ∑ k, slopes (z k) v • create k (givenMean z p) :=
    MvPolynomial.funext fun x => by
      --> v : σ;  x : ι → ℝ
      --> ⊢ (eval x) ((givenMean z) ((create v) p)) = (eval x) (∑ k, slopes (z k) v • (create k) ((givenMean z) p))
      simp [create_apply, pderiv_givenMean, eval_givenMean, add_mul, sum_mul, sub_mul, mul_sub,
        mean_X_mul, h.pderiv_given, h.mean_mul_given]
      --> ⊢ mean ((given z x) ((pderiv v) p)) - ∑ x_1, slopes (z x_1) v * mean ((given z x) ((dirDeriv (slopes (z x_1))) p)) + ∑ x_1, slopes (z x_1) v * (x x_1 * mean ((given z x) p)) - mean ((given z x) ((pderiv v) p)) = ∑ x_1, slopes (z x_1) v * (x x_1 * mean ((given z x) p)) - ∑ x_1, slopes (z x_1) v * mean ((given z x) ((dirDeriv (slopes (z x_1))) p))
      ring
  induction p using create_induction <;>
    simp [mean_tilt_create, slopes, sum_mul, mul_assoc, mul_left_comm (t _), *]

/-- The law of total expectation. -/
theorem mean_givenMean : mean (givenMean z p) = mean p := by
  simpa [tilt, slopes] using (h.mean_tilt 0 p).symm

theorem across_one : across z 1 p = p :=
  ext_jet fun μ => by rw [jet_across]; /-> ⊢ 1 ^ μ.card * mean ((dilate 1) ((givenMean z) ((derivs μ) p))) = (jet μ) p -/ simp [dilate, h.mean_givenMean, jet_apply]

/-- The conditional mean feels only the dilation. -/
theorem givenMean_across : givenMean z (across z r p) = dilate r (givenMean z p) := by
  refine ext_jet fun μ => ?_
  --> μ : Multiset ι  ⊢ (jet μ) ((givenMean z) ((across z r) p)) = (jet μ) ((dilate r) ((givenMean z) p))
  induction μ using Multiset.induction generalizing p with
  --> ⊢ (jet 0) ((givenMean z) ((across z r) p)) = (jet 0) ((dilate r) ((givenMean z) p))
  | empty => simpa [h.mean_givenMean] using jet_across z 0
  --> k : ι
  --> ih : ∀ {p : MvPolynomial σ ℝ}, (jet μ) ((givenMean z) ((across z r) p)) = (jet μ) ((dilate r) ((givenMean z) p))
  --> ⊢ (jet (k ::ₘ μ)) ((givenMean z) ((across z r) p)) = (jet (k ::ₘ μ)) ((dilate r) ((givenMean z) p))
  | cons k μ ih => simp [jet_cons, pderiv_dilate, pderiv_givenMean, dirDeriv_across, ih]

/-- **Stretching, given `z`.** -/
theorem stretch_given : stretch r (given z (r • x) p) = given z x (across z r p) := by
  refine ext_jet fun μ => ?_
  --> μ : Multiset σ
  --> ⊢ (jet μ) ((stretch r) ((given z (r • x)) p)) = (jet μ) ((given z x) ((across z r) p))
  induction μ using Multiset.induction generalizing p with
  | empty =>
    --> ⊢ (jet 0) ((stretch r) ((given z (r • x)) p)) = (jet 0) ((given z x) ((across z r) p))
    have := draw_algHom (dilate r) (givenMean z p) x
    --> this : draw ((dilate r) ((givenMean z) p)) x = draw ((givenMean z) p) fun v => draw ((dilate r) (X v)) x
    rw [jet_stretch]
    --> ⊢ r ^ Multiset.card 0 * (jet 0) ((given z (r • x)) p) = (jet 0) ((given z x) ((across z r) p))
    simpa [draw, ← h.givenMean_across, eval_givenMean, Pi.smul_def] using this.symm
  | cons v μ ih =>
    --> v : σ
    --> ih : ∀ {p : MvPolynomial σ ℝ}, (jet μ) ((stretch r) ((given z (r • x)) p)) = (jet μ) ((given z x) ((across z r) p))
    --> ⊢ (jet (v ::ₘ μ)) ((stretch r) ((given z (r • x)) p)) = (jet (v ::ₘ μ)) ((given z x) ((across z r) p))
    simp [-jet_stretch, jet_cons, pderiv_stretch, h.pderiv_given, ih, pderiv_across,
      dirDeriv_across, mul_sub, mul_sum, mul_left_comm r]

end IsFrame

end Frame

/-! ## Hermite series -/

/-- The Hermite polynomial of degree `k` in the variable `v`. -/
noncomputable def hermiteIn (v : σ) (k : ℕ) : MvPolynomial σ ℝ :=
  ((Polynomial.hermite k).map (Int.castRingHom ℝ)).aeval (X v)

theorem draw_hermiteIn (v : σ) {k : ℕ} (hk : k < n) (ω : σ → ℝ) :
    draw (hermiteIn v k) ω = ∑ m ∈ range n, (Polynomial.hermite k).coeff m * ω v ^ m := by
  rw [hermiteIn, Polynomial.aeval_eq_sum_range' (Polynomial.natDegree_map_le.trans_lt
    (Polynomial.natDegree_hermite.trans_lt hk))]
  --> ⊢ draw (∑ i ∈ range n, (Polynomial.map (Int.castRingHom ℝ) (Polynomial.hermite k)).coeff i • X v ^ i) ω = …
  simp [draw]

/-- A series of Hermite polynomials in two variables. -/
noncomputable def hermiteSum (n : ℕ) (c : ℕ → ℕ → ℝ) : MvPolynomial (Fin 2) ℝ :=
  ∑ k ∈ range n, ∑ l ∈ range n, c k l • (hermiteIn 0 k * (hermiteIn 1 l * 1))

/-- The moments of a normal variable with the mean `r * t` and the variance `r ^ 2 - 1`. -/
def blur (r t : ℝ) : ℕ → ℝ
  | 0 => 1
  | k + 1 => r * t * blur r t k + (r ^ 2 - 1) * k * blur r t (k - 1)

theorem blur_sign_mul {ε t : ℝ} (sign : ε ^ 2 = 1) (k : ℕ) :
    blur r (ε * t) k = ε ^ k * blur r t k := by
  induction k using Nat.twoStepInduction <;> grind only [blur]

/-- The tilted means of a dilated Hermite polynomial obey that recurrence. For `r = 1` they are just
the powers of the tilt. -/
theorem mean_tilt_hermiteIn_mul {v : σ} (hp : pderiv v p = 0) (k : ℕ) (t : σ → ℝ) :
    mean (tilt t (dilate r (hermiteIn v k * p))) = blur r (t v) k * mean (tilt t (dilate r p)) := by
  classical
  have up (k) : hermiteIn v (k + 1) * p = create v (hermiteIn v k * p) := by
    rw [create_apply, pderiv_mul, hp]
    --> ⊢ hermiteIn v (k + 1) * p = X v * (hermiteIn v k * p) - ((pderiv v) (hermiteIn v k) * p + hermiteIn v k * 0)
    simp [hermiteIn, sub_mul, mul_assoc]
  have down (k) : pderiv v (hermiteIn v k * p) = (k : ℝ) • (hermiteIn v (k - 1) * p) := by
    induction k with
    --> ⊢ (pderiv v) (hermiteIn v 0 * p) = ↑0 • (hermiteIn v (0 - 1) * p)
    | zero => simpa [hermiteIn]
    | succ k ih =>
      --> ih : (pderiv v) (hermiteIn v k * p) = ↑k • (hermiteIn v (k - 1) * p)
      --> ⊢ (pderiv v) (hermiteIn v (k + 1) * p) = ↑(k + 1) • (hermiteIn v (k + 1 - 1) * p)
      rw [up, pderiv_create, ih, map_smul, ← up]
      --> ⊢ (↑k • (hermiteIn v (k - 1 + 1) * p) + if v = v then hermiteIn v k * p else 0) = …
      cases k <;> simp [add_smul]
  have step (q) : dilate r (create v q) =
      r • create v (dilate r q) + (r ^ 2 - 1) • dilate r (pderiv v q) := by
    simp only [create_apply, map_sub, map_mul, dilate_X, pderiv_dilate, smul_mul_assoc]
    --> ⊢ r • (X v * (dilate r) q) - (dilate r) ((pderiv v) q) = r • (X v * (dilate r) q - r • (dilate r) ((pderiv v) q)) + …
    module
  fun_induction blur with
  --> ⊢ mean ((tilt t) ((dilate r) (hermiteIn v 0 * p))) = 1 * mean ((tilt t) ((dilate r) p))
  | case1 => simp [hermiteIn]
  | case2 k ih ih' =>
    --> ih : mean ((tilt t) ((dilate r) (hermiteIn v k * p))) = blur r (t v) k * mean ((tilt t) ((dilate r) p))
    --> ih' : mean ((tilt t) ((dilate r) (hermiteIn v (k - 1) * p))) = blur r (t v) (k - 1) * mean ((tilt t) ((dilate r) p))
    --> ⊢ mean ((tilt t) ((dilate r) (hermiteIn v k.succ * p))) = (r * t v * blur r (t v) k + (r ^ 2 - 1) * ↑k * blur r (t v) (k - 1)) * mean ((tilt t) ((dilate r) p))
    simp only [up, step, down, map_add, map_smul, mean_tilt_create, ih, ih', smul_eq_mul]
    --> ⊢ r * (t v * (blur r (t v) k * mean ((tilt t) ((dilate r) p)))) + (r ^ 2 - 1) * (↑k * (blur r (t v) (k - 1) * mean ((tilt t) ((dilate r) p)))) = …
    ring

theorem mean_tilt_hermiteSum (r : ℝ) (t : Fin 2 → ℝ) : mean (tilt t (dilate r (hermiteSum n c))) =
    ∑ k ∈ range n, ∑ l ∈ range n, c k l * blur r (t 0) k * blur r (t 1) l := by
  have other (l) : pderiv 0 (hermiteIn (1 : Fin 2) l * 1) = 0 := by simp [hermiteIn]
  simp only [hermiteSum, map_sum, map_smul, mean_tilt_hermiteIn_mul (other _),
    mean_tilt_hermiteIn_mul pderiv_one]
  --> ⊢ ∑ x ∈ range n, ∑ x_1 ∈ range n, c x x_1 • (blur r (t 0) x * (blur r (t 1) x_1 * mean ((tilt t) ((dilate r) 1)))) = …
  simp [mul_assoc]

namespace IsFrame

variable {z : Fin 2 → MvPolynomial σ ℝ} (h : IsFrame z)
include h

/-- **Conditional means from tilted means.** Just replace each power `t ^ k` by the Hermite
polynomial of degree `k` in `z`. -/
theorem givenMean_eq (tilted : ∀ s t : ℝ, mean (tilt (slopes (s • z 0 + t • z 1)) p) =
    ∑ k ∈ range n, ∑ l ∈ range n, c k l * s ^ k * t ^ l) : givenMean z p = hermiteSum n c := by
  have sharp (t k) : blur 1 t k = t ^ k := by induction k <;> simp [blur, pow_succ', *]
  -- No tilt gives the difference a mean, so it is orthogonal even to itself.
  refine by_contra fun ne => (mean_sq_pos (sub_ne_zero.2 ne)).ne' ?_
  --> ne : ¬(givenMean z) p = hermiteSum n c  ⊢ mean (((givenMean z) p - hermiteSum n c) ^ 2) = 0
  simp only [← integral_draw, sq, draw, map_mul]
  --> ⊢ ∫ (ω : Fin 2 → ℝ), (eval ω) ((givenMean z) p - hermiteSum n c) * (eval ω) ((givenMean z) p - hermiteSum n c) ∂noise (Fin 2) = 0
  have same (t) : mean (tilt t (givenMean z p - hermiteSum n c)) = 0 := by
    simpa [← h.mean_tilt, tilted, sub_eq_zero, sharp, dilate] using (mean_tilt_hermiteSum 1 t).symm
  generalize _ - hermiteSum n c = q at same
  --> q : MvPolynomial (Fin 2) ℝ;  same : ∀ (t : Fin 2 → ℝ), mean ((tilt t) q) = 0
  --> ⊢ ∫ (ω : Fin 2 → ℝ), (eval ω) q * (eval ω) q ∂noise (Fin 2) = 0
  simpa [draw] using integral_mul_eq_zero_of_tilt X_mem_linearForms (fun _ => same _)
    (measurable_draw q) (by simpa [draw] using! moderate_draw q)

/-- To stretch across `z`, we need only the Taylor coefficients of the tilts along it. -/
theorem tilt_across {P : ℕ → ℕ → MvPolynomial σ ℝ} (tilted : ∀ s t : ℝ,
    tilt (slopes (s • z 0 + t • z 1)) p = ∑ k ∈ range n, ∑ l ∈ range n, (s ^ k * t ^ l) • P k l)
    (r s t : ℝ) : tilt (slopes (s • z 0 + t • z 1)) (across z r p) =
      ∑ k ∈ range n, ∑ l ∈ range n, (blur r s k * blur r t l) • stretch r (P k l) := by
  refine ext_jet fun μ => ?_
  --> μ : Multiset σ
  --> ⊢ (jet μ) ((tilt (slopes (s • z 0 + t • z 1))) ((across z r) p)) = (jet μ) (∑ k ∈ range n, …)
  induction μ using Multiset.induction generalizing p P with
  | empty =>
    --> ⊢ (jet 0) … = (jet 0) …
    have := h.mean_tilt ![s, t] (across z r p)
    --> this : mean ((tilt (slopes (∑ k, ![s, t] k • z k))) ((across z r) p)) = mean ((tilt ![s, t]) ((givenMean z) ((across z r) p)))
    rw [h.givenMean_across, h.givenMean_eq (n := n) (c := fun k l => mean (P k l))
      (by simp [tilted, mul_rotate (mean _)]), mean_tilt_hermiteSum] at this
    --> this : … = ∑ k ∈ range n, ∑ l ∈ range n, mean (P k l) * blur r (![s, t] 0) k * blur r (![s, t] 1) l
    simp only [map_sum, map_smul, jet_stretch]
    --> ⊢ … = ∑ x ∈ range n, ∑ x_1 ∈ range n, (blur r s x * blur r t x_1) • (r ^ Multiset.card 0 * (jet 0) (P x x_1))
    simpa [mul_rotate (mean _)] using this
  | cons v μ ih =>
    --> v : σ
    --> ih : ∀ {p : MvPolynomial σ ℝ} {P : ℕ → ℕ → MvPolynomial σ ℝ}, (∀ (s t : ℝ), (tilt (slopes (s • z 0 + t • z 1))) p = ∑ k ∈ range n, ∑ l ∈ range n, (s ^ k * t ^ l) • P k l) → (jet μ) ((tilt (slopes (s • z 0 + t • z 1))) ((across z r) p)) = (jet μ) (∑ k ∈ range n, ∑ l ∈ range n, (blur r s k * blur r t l) • (stretch r) (P k l))
    --> ⊢ (jet (v ::ₘ μ)) … = (jet (v ::ₘ μ)) …
    specialize @ih (pderiv v p) (fun k l => pderiv v (P k l)) (by simp [← pderiv_tilt_comm, tilted])
    --> ih : (jet μ) ((tilt (slopes (s • z 0 + t • z 1))) ((across z r) ((pderiv v) p))) = (jet μ) (∑ k ∈ range n, ∑ l ∈ range n, (blur r s k * blur r t l) • (stretch r) ((pderiv v) (P k l)))
    simp [jet_cons, pderiv_tilt_comm, pderiv_across, ih, mul_sum, pow_succ, mul_assoc,
      mul_left_comm r]

end IsFrame

end Jellium.Flow

end Flow.Given

section Flow.Cells

/-! # Conditional moments, cell by cell

Given two orthonormal linear forms `z`, the mean of any polynomial is a Hermite series in `z`. So
its integral over a rectangle of the `z` plane is elementary. Cauchy and Schwarz allow for errors in
its coefficients. -/

open MeasureTheory ProbabilityTheory MvPolynomial Real Finset Jellium.Crystal
open scoped Nat

namespace Jellium.Flow

variable {σ ι : Type*} {g Q Q' : (σ → ℝ) → ℝ} {z : Fin 2 → MvPolynomial σ ℝ} {c μ : ℕ → ℕ → ℝ}
  {F G : (Fin 2 → ℝ) → ℝ} {n : ℕ} {x y : ℝ}

/-- The mean of `Q` with the weight `g` is `x`. -/
structure Weighs (g Q : (σ → ℝ) → ℝ) (x : ℝ) : Prop where
  integrable : Integrable (fun ω => g ω * Q ω) (noise σ)
  eq : ∫ ω, g ω * Q ω ∂noise σ = x

namespace Weighs

theorem meanLe (h : Weighs g Q x) : MeanLe (noise σ) (fun ω => g ω * Q ω) x := ⟨h.1, h.2.le⟩

theorem congr (h : Weighs g Q x) (eq : ∀ ω, Q ω = Q' ω) : Weighs g Q' x := funext eq ▸ h

theorem const_mul (h : Weighs g Q x) (a : ℝ) : Weighs g (fun ω => a * Q ω) (a * x) := by
  constructor <;> simp only [mul_left_comm _ a]
  --> ⊢ Integrable (fun ω => a * (g ω * Q ω)) (noise σ)
  exacts [h.1.const_mul a, by rw [integral_const_mul, h.2]]

theorem sum {s : Finset ι} {Q : ι → (σ → ℝ) → ℝ} {x : ι → ℝ} (h : ∀ i ∈ s, Weighs g (Q i) (x i)) :
    Weighs g (fun ω => ∑ i ∈ s, Q i ω) (∑ i ∈ s, x i) := by
  constructor <;> simp only [mul_sum]
  --> ⊢ Integrable (fun ω => ∑ i ∈ s, g ω * Q i ω) (noise σ)
  · exact integrable_finsetSum s fun i hi => (h i hi).1
  --> ⊢ ∫ (ω : σ → ℝ), ∑ i ∈ s, g ω * Q i ω ∂noise σ = ∑ i ∈ s, x i
  · exact (integral_finsetSum s fun i hi => (h i hi).1).trans (sum_congr rfl fun i hi => (h i hi).2)

end Weighs

/-- A weight that depends only on `z` sees only the conditional mean. -/
theorem IsFrame.weighs (h : IsFrame z) (hF : Moderate F) (p : MvPolynomial σ ℝ) :
    Weighs (fun ω => F fun i => draw (z i) ω) (draw p)
      (∫ x, F x * draw (givenMean z p) x ∂noise _) := by
  set q := givenMean z p
  --> ⊢ Weighs (fun ω => F fun i => draw (z i) ω) (draw p) (∫ (x : Fin 2 → ℝ), F x * draw q x ∂noise (Fin 2))
  have hF' : Moderate fun ω => F fun i => draw (z i) ω := ⟨hF.1.comp h.measurePreserving.1,
    fun n => h.measurePreserving.integrable_comp_of_integrable (hF.2 n)⟩
  have int (p) := (hF'.mul (moderate_draw p)).integrable
  --> int : ∀ (p : MvPolynomial σ ℝ), Integrable (fun ω => (F fun i => draw (z i) ω) * draw p ω) (noise σ)
  have same : givenMean z (aeval z q) = q :=
    MvPolynomial.funext fun x => by rw [eval_givenMean, h.given_aeval, mean_C]
  have zero := integral_mul_eq_zero_of_tilt (p := p - aeval z q) h.linear
    (fun t => by rw [h.mean_tilt, map_sub, same, sub_self, map_zero, map_zero]) hF.1 hF'
  --> zero : ∫ (ω : σ → ℝ), (F fun i => draw (z i) ω) * draw (p - (aeval z) q) ω ∂noise σ = 0
  refine ⟨int p, (eq_of_sub_eq_zero ((integral_sub (int p) (int (aeval z q))).symm.trans
    (by simpa only [draw, map_sub, mul_sub] using zero))).trans ?_⟩
  --> ⊢ ∫ (a : σ → ℝ), (F fun i => draw (z i) a) * draw ((aeval z) q) a ∂noise σ = ∫ (x : Fin 2 → ℝ), F x * draw q x ∂noise (Fin 2)
  simp only [draw_algHom (aeval z) q, aeval_X]
  --> ⊢ ∫ (a : σ → ℝ), (F fun i => draw (z i) a) * draw q fun i => draw (z i) a ∂noise σ = …
  exact h.measurePreserving.hasLaw.integral_comp (hF.mul (moderate_draw q)).integrable.1

/-- The means of `F` times the powers below `n` of two standard normal variables are `μ`. -/
structure HasMoments (n : ℕ) (F : (Fin 2 → ℝ) → ℝ) (μ : ℕ → ℕ → ℝ) : Prop where
  moderate : Moderate F
  eq : ∀ k < n, ∀ l < n, ∫ x, F x * (x 0 ^ k * x 1 ^ l) ∂noise _ = μ k l

theorem moderate_monomial (k l : ℕ) : Moderate fun x : Fin 2 → ℝ => x 0 ^ k * x 1 ^ l := by
  simpa [draw] using ((moderate_draw (X (0 : Fin 2))).pow k).mul ((moderate_draw (X 1)).pow l)

namespace HasMoments

theorem weighs (h : HasMoments n F μ) {k l : ℕ} (hk : k < n) (hl : l < n) :
    Weighs F (fun x => x 0 ^ k * x 1 ^ l) (μ k l) :=
  ⟨(h.1.mul (moderate_monomial k l)).integrable, h.eq k hk l hl⟩

theorem congr (h : HasMoments n F μ) (same : ∀ x, F x = G x)
    (eq : ∀ k < n, ∀ l < n, μ k l = c k l) : HasMoments n G c :=
  funext same ▸ ⟨h.1, fun k hk l hl => (h.eq k hk l hl).trans (eq k hk l hl)⟩

theorem const_mul (h : HasMoments n F μ) (a : ℝ) :
    HasMoments n (fun x => a * F x) fun k l => a * μ k l :=
  ⟨.mul (.const a) h.1, by simp +contextual [mul_assoc, integral_const_mul, h.eq]⟩

theorem add (hF : HasMoments n F μ) (hG : HasMoments n G c) :
    HasMoments n (fun x => F x + G x) fun k l => μ k l + c k l :=
  ⟨hF.1.add hG.1, fun k hk l hl => by
    --> ⊢ ∫ (x : Fin 2 → ℝ), (F x + G x) * (x 0 ^ k * x 1 ^ l) ∂noise (Fin 2) = μ k l + c k l
    simp only [add_mul, integral_add (hF.weighs hk hl).1 (hG.weighs hk hl).1, hF.eq, hG.eq, hk, hl]⟩

theorem sum {s : Finset ι} {F : ι → (Fin 2 → ℝ) → ℝ} {μ : ι → ℕ → ℕ → ℝ}
    (h : ∀ i ∈ s, HasMoments n (F i) (μ i)) :
    HasMoments n (fun x => ∑ i ∈ s, F i x) fun k l => ∑ i ∈ s, μ i k l := by
  induction s using cons_induction with
  --> h : ∀ i ∈ ∅, HasMoments n (F i) (μ i)
  --> ⊢ HasMoments n (fun x => ∑ i ∈ ∅, F i x) fun k l => ∑ i ∈ ∅, μ i k l
  | empty => exact ⟨.const 0, by simp⟩
  | cons i s _ ih =>
    --> i : ι;  h✝ : i ∉ s
    --> ih : (∀ i ∈ s, HasMoments n (F i) (μ i)) → HasMoments n (fun x => ∑ i ∈ s, F i x) fun k l => ∑ i ∈ s, μ i k l
    --> h : ∀ i_1 ∈ cons i s h✝, HasMoments n (F i_1) (μ i_1)
    --> ⊢ HasMoments n (fun x => ∑ i ∈ cons i s h✝, F i x) fun k l => ∑ i ∈ cons i s h✝, μ i k l
    rw [forall_mem_cons] at h
    --> h : HasMoments n (F i) (μ i) ∧ ∀ x ∈ s, HasMoments n (F x) (μ x)
    simpa only [sum_cons] using h.1.add (ih h.2)

theorem shift {m : ℕ} (h : HasMoments m F μ) (a b : ℕ) (le : max a b + n ≤ m) :
    HasMoments n (fun x => F x * (x 0 ^ a * x 1 ^ b)) fun k l => μ (a + k) (b + l) :=
  ⟨h.1.mul (moderate_monomial a b), fun k _ l _ =>
    .trans (congrArg _ (funext fun _ => by ring)) (h.eq (a + k) (by omega) (b + l) (by omega))⟩

end HasMoments

/-- The same means, with Hermite polynomials in place of the powers. -/
noncomputable def hermiteMoment (μ : ℕ → ℕ → ℝ) (k l : ℕ) : ℝ :=
  ∑ a ∈ range (k + 1), (Polynomial.hermite k).coeff a *
    ∑ b ∈ range (l + 1), (Polynomial.hermite l).coeff b * μ a b

/-- The moments of a weight give the mean of any such series. -/
theorem HasMoments.weighs_hermiteSum (h : HasMoments n F μ) : Weighs F (draw (hermiteSum n c))
    (∑ k ∈ range n, ∑ l ∈ range n, c k l * hermiteMoment μ k l) := by
  refine (Weighs.sum fun k hk => .sum fun l hl => .const_mul (.sum fun a ha => .const_mul
    (.sum fun b hb => (h.weighs (by grind) (by grind)).const_mul _) _) _).congr fun x => ?_
  --> x : Fin 2 → ℝ
  --> ⊢ ∑ i ∈ range n, ∑ i_1 ∈ range n, c i i_1 * ∑ i_2 ∈ range (i + 1), ↑((Polynomial.hermite i).coeff i_2) * ∑ i ∈ range (i_1 + 1), ↑((Polynomial.hermite i_1).coeff i) * (x 0 ^ i_2 * x 1 ^ i) = draw (hermiteSum n c) x
  simp only [hermiteSum, draw, map_sum, smul_eval, map_mul, mul_one]
  --> ⊢ … = ∑ x_1 ∈ range n, ∑ x_2 ∈ range n, c x_1 x_2 * ((eval x) (hermiteIn 0 x_1) * (eval x) (hermiteIn 1 x_2))
  congr! 3 with k _ l
  --> k : ℕ;  a✝¹ : k ∈ range n;  l : ℕ;  a✝ : l ∈ range n
  --> ⊢ ∑ i ∈ range (k + 1), ↑((Polynomial.hermite k).coeff i) * ∑ i_1 ∈ range (l + 1), ↑((Polynomial.hermite l).coeff i_1) * (x 0 ^ i * x 1 ^ i_1) = (eval x) (hermiteIn 0 k) * (eval x) (hermiteIn 1 l)
  rw [← draw, ← draw, draw_hermiteIn _ k.lt_add_one, draw_hermiteIn _ l.lt_add_one, sum_mul]
  --> ⊢ … = ∑ i ∈ range (k + 1), ↑((Polynomial.hermite k).coeff i) * x 0 ^ i * ∑ m ∈ range (l + 1), ↑((Polynomial.hermite l).coeff m) * x 1 ^ m
  simp only [mul_sum, mul_assoc, mul_left_comm (x 0 ^ _)]

/-- The most that such a mean can be, if the coefficients are within `ε` of `c`. -/
noncomputable def worstMean (n : ℕ) (c : ℕ → ℕ → ℝ) (ε : ℝ) (μ : ℕ → ℕ → ℝ) : ℝ :=
  ∑ k ∈ range n, ∑ l ∈ range n, c k l * hermiteMoment μ k l +
    ε * √(∑ k ∈ range n, ∑ l ∈ range n, hermiteMoment μ k l ^ 2 / (k ! * l !))

/-- That follows from the inequality of Cauchy and Schwarz. -/
theorem le_worstMean {c' : ℕ → ℕ → ℝ} {ε : ℝ}
    (near : √(∑ k ∈ range n, ∑ l ∈ range n, k ! * l ! * (c' k l - c k l) ^ 2) ≤ ε) :
    ∑ k ∈ range n, ∑ l ∈ range n, c' k l * hermiteMoment μ k l ≤ worstMean n c ε μ := by
  grw [worstMean, ← near, ← sub_le_iff_le_add', ← sqrt_mul (by positivity)]
  --> ⊢ … - ∑ k ∈ range n, ∑ l ∈ range n, c k l * hermiteMoment μ k l ≤ √((∑ k ∈ range n, ∑ l ∈ range n, ↑k ! * ↑l ! * (c' k l - c k l) ^ 2) * ∑ k ∈ range n, ∑ l ∈ range n, hermiteMoment μ k l ^ 2 / (↑k ! * ↑l !))
  simp only [← sum_product', ← sum_sub_distrib]
  --> ⊢ ∑ x ∈ range n ×ˢ range n, (c' x.1 x.2 * hermiteMoment μ x.1 x.2 - c x.1 x.2 * hermiteMoment μ x.1 x.2) ≤ √((∑ x ∈ range n ×ˢ range n, ↑x.1! * ↑x.2! * (c' x.1 x.2 - c x.1 x.2) ^ 2) * ∑ x ∈ range n ×ˢ range n, hermiteMoment μ x.1 x.2 ^ 2 / (↑x.1! * ↑x.2!))
  exact le_sqrt_of_sq_le <| sum_sq_le_sum_mul_sum_of_sq_le_mul _ (fun _ _ => by positivity)
    (fun _ _ => by positivity) fun _ _ => le_of_eq (by field)

/-! ## Rectangles -/

/-- The standard normal distribution function. -/
noncomputable def normalCdf (x : ℝ) : ℝ := (1 + Numerics.erf (x / √2)) / 2

theorem hasDerivAt_normalCdf (x : ℝ) : HasDerivAt normalCdf (normalDensity 1 x) x := by
  have bell : Continuous fun t => exp (-t ^ 2) := by fun_prop
  have erf := (bell.integral_hasStrictDerivAt 0 (x / √2)).hasDerivAt.const_mul (2 / √π)
  refine (((erf.comp x ((hasDerivAt_id' x).div_const √2)).const_add 1).div_const 2).congr_deriv ?_
  --> ⊢ 2 / √π * rexp (-(x / √2) ^ 2) * (1 / √2) / 2 = normalDensity 1 x
  simp [normalDensity, div_pow, field]

/-- The weight that moves the mean of a standard normal variable to `t`. -/
noncomputable def bias (t x : ℝ) : ℝ := exp (t * x - t ^ 2 / 2)

theorem bias_pos (t x : ℝ) : 0 < bias t x := exp_pos _

/-- The mean with such a weight on the first form. -/
noncomputable def biasedMean (z : Fin 2 → MvPolynomial σ ℝ) (t : ℝ) (p : MvPolynomial σ ℝ) : ℝ :=
  mean (tilt (slopes (t • z 0)) p)

/-- The tilt really is that weighting. -/
theorem IsFrame.weighs_bias (h : IsFrame z) (t : ℝ) (p : MvPolynomial σ ℝ) :
    Weighs (fun ω => bias t (draw (z 0) ω)) (draw p) (biasedMean z t p) := by
  have linear := Submodule.smul_mem _ t (h.linear 0)
  --> linear : t • z 0 ∈ linearForms σ
  have eq (ω) : bias t (draw (z 0) ω) = (exp (t ^ 2 / 2))⁻¹ * exp (draw (t • z 0) ω) := by
    simp [bias, exp_sub, draw, field]
  constructor <;> simp only [eq, mul_assoc]
  --> ⊢ Integrable (fun ω => (rexp (t ^ 2 / 2))⁻¹ * (rexp (draw (t • z 0) ω) * draw p ω)) (noise σ)
  · exact ((moderate_exp_draw linear).mul (moderate_draw p)).integrable.const_mul _
  --> ⊢ ∫ (ω : σ → ℝ), (rexp (t ^ 2 / 2))⁻¹ * (rexp (draw (t • z 0) ω) * draw p ω) ∂noise σ = biasedMean z t p
  · simp [integral_const_mul, h.mean_mul, sq, biasedMean, integral_exp_mul_draw linear]

/-- Nelson's inequality, with a tilt. -/
theorem biasedMean_pow_six_le {t : ℝ} {p : MvPolynomial σ ℝ}
    (h : biasedMean z t (stretch √(5 / 3) p ^ 4) ≤ x) :
    biasedMean z (√(5 / 3) * t) (p ^ 6) ≤ √x ^ 3 := by
  simp only [biasedMean, map_pow, tilt_stretch] at h ⊢
  --> h : mean ((stretch √(5 / 3)) ((tilt (√(5 / 3) • slopes (t • z 0))) p) ^ 4) ≤ x
  --> ⊢ mean ((tilt (slopes ((√(5 / 3) * t) • z 0))) p ^ 6) ≤ √x ^ 3
  convert mean_pow_six_le h
  --> ⊢ slopes ((√(5 / 3) * t) • z 0) = √(5 / 3) • slopes (t • z 0)
  ext
  --> x✝ : σ  ⊢ slopes ((√(5 / 3) * t) • z 0) x✝ = (√(5 / 3) • slopes (t • z 0)) x✝
  simp [slopes, mul_assoc]

theorem normalDensity_mul_bias (t x : ℝ) :
    normalDensity 1 x * bias t x = normalDensity 1 (x - t) := by
  rw [normalDensity, normalDensity, bias, div_mul_eq_mul_div, ← exp_add]
  --> ⊢ rexp (-(x ^ 2 / (2 * 1)) + (t * x - t ^ 2 / 2)) / √(2 * π * 1) = rexp (-((x - t) ^ 2 / (2 * 1))) / √(2 * π * 1)
  ring_nf

theorem bias_mem {a b : ℝ} (t : ℝ) (hx : x ∈ Set.Ioc a b) :
    bias t x ∈ Set.uIcc (bias t a) (bias t b) := by
  simp only [Set.mem_uIcc, bias, exp_le_exp]
  --> ⊢ t * a - t ^ 2 / 2 ≤ t * x - t ^ 2 / 2 ∧ t * x - t ^ 2 / 2 ≤ t * b - t ^ 2 / 2 ∨ t * b - t ^ 2 / 2 ≤ t * x - t ^ 2 / 2 ∧ t * x - t ^ 2 / 2 ≤ t * a - t ^ 2 / 2
  refine (le_total 0 t).imp ?_ ?_ <;> intro <;> constructor <;> nlinarith [hx.1, hx.2]

/-- The moments on an interval of a normal variable with the mean `t`. -/
noncomputable def partialMoment (t a b : ℝ) (k : ℕ) : ℝ :=
  ∫ x in a..b, x ^ k * normalDensity 1 (x - t)

theorem partialMoment_zero (t a b : ℝ) :
    partialMoment t a b 0 = normalCdf (b - t) - normalCdf (a - t) := by
  simpa [partialMoment] using intervalIntegral.integral_eq_sub_of_hasDerivAt
    (fun x _ => hasDerivAt_normalCdf x) ((continuous_normalDensity 1).intervalIntegrable _ _)

/-- Integration by parts gives a recursion. -/
theorem partialMoment_succ (t a b : ℝ) (k : ℕ) : partialMoment t a b (k + 1) =
    t * partialMoment t a b k + k * partialMoment t a b (k - 1) -
      (b ^ k * normalDensity 1 (b - t) - a ^ k * normalDensity 1 (a - t)) := by
  rw [eq_sub_iff_add_eq, ← eq_sub_iff_add_eq', eq_comm]
  --> ⊢ … - partialMoment t a b (k + 1) = b ^ k * normalDensity 1 (b - t) - a ^ k * normalDensity 1 (a - t)
  simp (disch := exact Continuous.intervalIntegrable (by fun_prop) _ _) only [partialMoment,
    ← intervalIntegral.integral_const_mul, ← intervalIntegral.integral_add,
    ← intervalIntegral.integral_sub]
  --> ⊢ ∫ (x : ℝ) in a..b, t * (x ^ k * normalDensity 1 (x - t)) + ↑k * (x ^ (k - 1) * normalDensity 1 (x - t)) - x ^ (k + 1) * normalDensity 1 (x - t) = …
  have bell (x : ℝ) : HasDerivAt (normalDensity 1) _ x :=
    ((hasDerivAt_pow 2 x).div_const _).fun_neg.exp.div_const _
  --> bell : ∀ (x : ℝ), HasDerivAt (normalDensity 1) (rexp (-(x ^ 2 / (2 * 1))) * -(↑2 * x ^ (2 - 1) / (2 * 1)) / √(2 * π * 1)) x
  refine intervalIntegral.integral_eq_sub_of_hasDerivAt
    (fun x _ => ((hasDerivAt_pow k x).fun_mul ((bell _).comp_sub_const x t)).congr_deriv ?_)
    (Continuous.intervalIntegrable (by fun_prop) _ _)
  --> x : ℝ;  x✝ : x ∈ Set.uIcc a b
  --> ⊢ ↑k * x ^ (k - 1) * normalDensity 1 (x - t) + x ^ k * (rexp (-((x - t) ^ 2 / (2 * 1))) * -(↑2 * (x - t) ^ (2 - 1) / (2 * 1)) / √(2 * π * 1)) = …
  unfold normalDensity
  --> ⊢ ↑k * x ^ (k - 1) * (rexp (-((x - t) ^ 2 / (2 * 1))) / √(2 * π * 1)) + … = t * (x ^ k * (rexp (-((x - t) ^ 2 / (2 * 1))) / √(2 * π * 1))) + ↑k * (x ^ (k - 1) * (rexp (-((x - t) ^ 2 / (2 * 1))) / √(2 * π * 1))) - x ^ (k + 1) * (rexp (-((x - t) ^ 2 / (2 * 1))) / √(2 * π * 1))
  ring

/-- One on the interval from `e i` to `e (i + 1)`. -/
noncomputable def stripe (e : ℕ → ℝ) (i : ℕ) : ℝ → ℝ := (Set.Ioc (e i) (e (i + 1))).indicator 1

theorem stripe_nonneg (e : ℕ → ℝ) (i : ℕ) (x : ℝ) : 0 ≤ stripe e i x :=
  Set.indicator_nonneg (by simp) x

@[fun_prop] theorem measurable_stripe (e : ℕ → ℝ) (i : ℕ) : Measurable (stripe e i) :=
  measurable_one.indicator measurableSet_Ioc

/-- The stripes don't overlap. -/
theorem sum_stripe_le {e : ℕ → ℝ} (mono : ∀ i < n, e i ≤ e (i + 1)) (x : ℝ) :
    ∑ i ∈ range n, stripe e i x ≤ 1 := by
  refine (sum_le_sum fun i hi => ?_).trans
    ((sum_range_sub (fun i => if x ≤ e i then (1 : ℝ) else 0) n).trans_le (by split_ifs <;> simp))
  --> i : ℕ;  hi : i ∈ range n
  --> ⊢ stripe e i x ≤ (if x ≤ e (i + 1) then 1 else 0) - if x ≤ e i then 1 else 0
  have := mono i (mem_range.1 hi)
  --> this : e i ≤ e (i + 1)
  simp only [stripe, Set.indicator_apply, Set.mem_Ioc, Pi.one_apply]
  --> ⊢ (if e i < x ∧ x ≤ e (i + 1) then 1 else 0) ≤ (if x ≤ e (i + 1) then 1 else 0) - if x ≤ e i then 1 else 0
  grind only

/-- The moments of a biased rectangle. -/
theorem hasMoments_cell {e e' : ℕ → ℝ} {i j : ℕ} (le : e i ≤ e (i + 1)) (le' : e' j ≤ e' (j + 1))
    (t t' : ℝ) (n : ℕ) :
    HasMoments n (fun x => stripe e i (x 0) * stripe e' j (x 1) * (bias t (x 0) * bias t' (x 1)))
      fun k l => partialMoment t (e i) (e (i + 1)) k * partialMoment t' (e' j) (e' (j + 1)) l := by
  have meas (t) : Measurable (bias t) := by unfold bias; /-> ⊢ Measurable fun x => rexp (t * x - t ^ 2 / 2) -/ fun_prop
  have bounded (e i t) (v : Fin 2) :
      Moderate fun x : Fin 2 → ℝ => stripe e i (x v) * bias t (x v) :=
    .of_bounded (c := max (bias t (e i)) (bias t (e (i + 1)))) (by fun_prop) fun x => by
      --> le : e✝ i✝ ≤ e✝ (i✝ + 1);  v : Fin 2;  x : Fin 2 → ℝ
      --> ⊢ ‖stripe e i (x v) * bias t (x v)‖ ≤ max (bias t (e i)) (bias t (e (i + 1)))
      by_cases hx : x v ∈ Set.Ioc (e i) (e (i + 1))
      --> hx : x v ∈ Set.Ioc (e i) (e (i + 1))
      · simpa [stripe, hx, abs_of_pos (bias_pos ..)] using (bias_mem t hx).2
      --> hx : x v ∉ Set.Ioc (e i) (e (i + 1))
      · simp [stripe, hx, (bias_pos ..).le]
  have line {e : ℕ → ℝ} {i} (le : e i ≤ e (i + 1)) (t k) (v : Fin 2) :
      ∫ x, stripe e i (x v) * bias t (x v) * x v ^ k ∂noise _ =
      partialMoment t (e i) (e (i + 1)) k := by
    rw [(isNormal_coordinate v).integral_comp (f := fun x => stripe e i x * bias t x * x ^ k)
      one_pos (by fun_prop),
      partialMoment, intervalIntegral.integral_of_le le, ← integral_indicator measurableSet_Ioc]
    --> ⊢ ∫ (x : ℝ), normalDensity 1 x * (stripe e i x * bias t x * x ^ k) = ∫ (x : ℝ), (Set.Ioc (e i) (e (i + 1))).indicator (fun x => x ^ k * normalDensity 1 (x - t)) x ∂ℙ
    simp [stripe, Set.indicator_apply, ← normalDensity_mul_bias, mul_comm, mul_left_comm]
  -- The two variables are independent.
  --> line : ∀ {e : ℕ → ℝ} {i : ℕ}, e i ≤ e (i + 1) → ∀ (t : ℝ) (k : ℕ) (v : Fin 2), ∫ (x : Fin 2 → ℝ), stripe e i (x v) * bias t (x v) * x v ^ k ∂noise (Fin 2) = partialMoment t (e i) (e (i + 1)) k
  have product (k l) := ((iIndepFun_infinitePi (P := fun _ : Fin 2 => gaussianReal 0 1)
    fun _ => measurable_id').indepFun zero_ne_one).integral_fun_comp_mul_comp
    (f := fun x => stripe e i x * bias t x * x ^ k)
    (g := fun x => stripe e' j x * bias t' x * x ^ l) (measurable_pi_apply _).aemeasurable
    (measurable_pi_apply _).aemeasurable (by fun_prop) (by fun_prop)
  --> product : ∀ (k l : ℕ), (∫ (ω : Fin 2 → ℝ), stripe e i (ω 0) * bias t (ω 0) * ω 0 ^ k * (stripe e' j (ω 1) * bias t' (ω 1) * ω 1 ^ l) ∂Measure.infinitePi fun x => gaussianReal 0 1) = (∫ (ω : Fin 2 → ℝ), stripe e i (ω 0) * bias t (ω 0) * ω 0 ^ k ∂Measure.infinitePi fun x => gaussianReal 0 1) * ∫ (ω : Fin 2 → ℝ), stripe e' j (ω 1) * bias t' (ω 1) * ω 1 ^ l ∂Measure.infinitePi fun x => gaussianReal 0 1
  simp only [mul_mul_mul_comm (stripe _ _ _) (stripe _ _ _)]
  --> ⊢ HasMoments n (fun x => stripe e i (x 0) * bias t (x 0) * (stripe e' j (x 1) * bias t' (x 1))) …
  refine ⟨(bounded e i t 0).mul (bounded e' j t' 1), fun k _ l _ => ?_⟩
  --> k : ℕ;  x✝¹ : k < n;  l : ℕ;  x✝ : l < n
  --> ⊢ ∫ (x : Fin 2 → ℝ), … * (x 0 ^ k * x 1 ^ l) ∂noise (Fin 2) = …
  simp only [mul_mul_mul_comm _ _ (_ ^ _) (_ ^ _), product, line le, line le']

end Jellium.Flow

end Flow.Cells

section Flow.Smear

/-! # Averaging over the independent noise

The independent noise makes both the repulsion and the cost of a test bounded and smooth. The
smeared `1 / r` is an average of Gaussians over an angle. All its Fourier coefficients in that angle
are positive, so the trapezoidal rule errs on the safe side, and it converges very fast. -/

open MeasureTheory ProbabilityTheory Real Set Jellium.Crystal

namespace Jellium.Flow

variable {N : ℕ} {s x y : ℝ}

/-- One of two independent variables can be averaged out first. -/
theorem meanLe_of_indepFun {Ω E E' : Type*} [MeasurableSpace Ω] [MeasurableSpace E]
    [MeasurableSpace E'] {P : Measure Ω} [IsFiniteMeasure P] {ν : Measure E'} [SFinite ν]
    {X : Ω → E} {Y : Ω → E'} {f : E × E' → ℝ} (indep : IndepFun X Y P) (hX : Measurable X)
    (hY : MeasurePreserving Y P ν) (hf : Measurable f) (pos : ∀ p, 0 ≤ f p)
    (int : ∀ x, Integrable (fun y => f (x, y)) ν) (h : MeanLe P (fun ω => ∫ y, f (X ω, y) ∂ν) x) :
    MeanLe P (fun ω => f (X ω, Y ω)) x := by
  have law : MeasurePreserving (fun ω => (X ω, Y ω)) P ((P.map X).prod ν) := ⟨hX.prodMk hY.1,
    hY.2 ▸ (indepFun_iff_map_prod_eq_prod_map_map hX.aemeasurable hY.aemeasurable).1 indep⟩
  have inner :=
    (hf.stronglyMeasurable.integral_prod_right' (ν := ν)).aestronglyMeasurable (μ := P.map X)
  --> inner : AEStronglyMeasurable (fun x => ∫ (y : E'), f (x, y) ∂ν) (Measure.map X P)
  have joint : Integrable f ((P.map X).prod ν) :=
    (integrable_prod_iff hf.aestronglyMeasurable).2 ⟨.of_forall int, by
      --> ⊢ Integrable (fun x => ∫ (y : E'), ‖f (x, y)‖ ∂ν) (Measure.map X P)
      simpa only [norm_of_nonneg (pos _)] using
        (integrable_map_measure inner hX.aemeasurable).2 h.1⟩
  refine ⟨law.integrable_comp_of_integrable joint, (law.hasLaw.integral_comp joint.1).trans_le ?_⟩
  --> ⊢ ∫ (x : E × E'), f x ∂(Measure.map X P).prod ν ≤ x
  grw [integral_prod _ joint, integral_map hX.aemeasurable inner, h.2]

theorem integrable_normalDensity : Integrable (normalDensity 1) := by
  simpa using ((isNormal_coordinate ()).integrable_comp one_pos measurable_one).1
    (integrable_const 1)

/-- The chance that a normal variable with the mean `x` is positive. -/
theorem integral_Ioi_normalDensity (x : ℝ) :
    ∫ t in Ioi 0, normalDensity 1 (t - x) = normalCdf x := by
  have half : ∫ t in Ioi 0, normalDensity 1 t = normalCdf 0 := by
    have total := (isNormal_coordinate ()).integral_comp one_pos measurable_one
    --> total : ∫ (ω : Unit → ℝ), 1 (ω ()) ∂noise Unit = ∫ (x : ℝ), normalDensity 1 x * 1 x
    have even := integral_comp_abs (f := normalDensity 1)
    --> even : ∫ (x : ℝ), normalDensity 1 |x| = 2 * ∫ (x : ℝ) in Ioi 0, normalDensity 1 x
    simp [normalDensity, normalCdf, Numerics.erf] at total even ⊢
    --> total : 1 = ∫ (x : ℝ), rexp (-(x ^ 2 / 2)) / (√2 * √π)
    --> even : ∫ (x : ℝ), rexp (-(x ^ 2 / 2)) / (√2 * √π) = 2 * ∫ (x : ℝ) in Ioi 0, rexp (-(x ^ 2 / 2)) / (√2 * √π)
    --> ⊢ ∫ (t : ℝ) in Ioi 0, rexp (-(t ^ 2 / 2)) / (√2 * √π) = 2⁻¹
    linarith
  have shift := (measurePreserving_sub_right volume x).setIntegral_preimage_emb
    (MeasurableEquiv.subRight x).measurableEmbedding (normalDensity 1) (Ioi (-x))
  --> shift : ∫ (x_1 : ℝ) in (fun x_1 => x_1 - x) ⁻¹' Ioi (-x), normalDensity 1 (x_1 - x) = ∫ (y : ℝ) in Ioi (-x), normalDensity 1 y
  rw [preimage_sub_const_Ioi, neg_add_cancel] at shift
  --> shift : ∫ (x_1 : ℝ) in Ioi 0, normalDensity 1 (x_1 - x) = ∫ (y : ℝ) in Ioi (-x), normalDensity 1 y
  have middle : ∫ t in -x..0, normalDensity 1 t = normalCdf x - normalCdf 0 := by
    rw [← neg_zero, ← intervalIntegral.integral_comp_neg]
    --> ⊢ ∫ (x : ℝ) in 0..x, normalDensity 1 (-x) = normalCdf x - normalCdf (-0)
    simpa [partialMoment, normalDensity] using partialMoment_zero 0 0 x
  linarith [intervalIntegral.integral_Ioi_sub_Ioi' (a := -x)
    (b := 0) integrable_normalDensity.integrableOn integrable_normalDensity.integrableOn]

theorem normalCdf_neg (x : ℝ) : normalCdf (-x) = 1 - normalCdf x := by
  rw [normalCdf, Numerics.erf, neg_div, intervalIntegral.integral_symm, ← neg_zero,
    ← intervalIntegral.integral_comp_neg]
  --> ⊢ (1 + 2 / √π * -∫ (x : ℝ) in 0..x / √2, rexp (-(-x) ^ 2)) / 2 = 1 - normalCdf x
  simp only [neg_sq, normalCdf, Numerics.erf]
  ring

/-! ## The repulsion -/

/-- A sum over equally spaced angles is largest if they start from zero. -/
theorem sum_cos_pow_le (φ : ℝ) (n : ℕ) (m : ℤ) :
    letI S φ := ∑ j ∈ .range N, cos (m * (φ + 2 * π / N * j)) * cos (φ + 2 * π / N * j) ^ n
    S φ ≤ S 0 := by
  induction n generalizing m with
  | zero =>
    -- For a single wave, the terms are either all equal, or cancel.
    --> ⊢ (fun φ => ∑ j ∈ Finset.range N, cos (↑m * (φ + 2 * π / ↑N * ↑j)) * cos (φ + 2 * π / ↑N * ↑j) ^ 0) φ ≤ (fun φ => ∑ j ∈ Finset.range N, cos (↑m * (φ + 2 * π / ↑N * ↑j)) * cos (φ + 2 * π / ↑N * ↑j) ^ 0) 0
    rcases eq_or_ne N 0 with rfl | hN
    --> ⊢ (fun φ => ∑ j ∈ Finset.range 0, cos (↑m * (φ + 2 * π / ↑0 * ↑j)) * cos (φ + 2 * π / ↑0 * ↑j) ^ 0) φ ≤ (fun φ => ∑ j ∈ Finset.range 0, cos (↑m * (φ + 2 * π / ↑0 * ↑j)) * cos (φ + 2 * π / ↑0 * ↑j) ^ 0) 0
    · simp
    --> hN : N ≠ 0
    let w := Complex.exp (↑(m * (2 * π / N)) * .I)
    have root : w ^ N = 1 := by
      rw [← Complex.exp_nat_mul, ← Complex.exp_int_mul_two_pi_mul_I m]
      --> ⊢ Complex.exp (↑N * (↑(↑m * (2 * π / ↑N)) * Complex.I)) = Complex.exp (↑m * (2 * ↑π * Complex.I))
      exact congrArg _ (by push_cast; /-> ⊢ ↑N * (↑m * (2 * ↑π / ↑N) * Complex.I) = ↑m * (2 * ↑π * Complex.I) -/ field)
    have term (φ) (j : ℕ) :
        cos (m * (φ + 2 * π / N * j)) = (Complex.exp (↑(m * φ) * .I) * w ^ j).re := by
      rw [← Complex.exp_nat_mul, ← Complex.exp_add, ← Complex.exp_ofReal_mul_I_re]
      --> ⊢ (Complex.exp (↑(↑m * (φ + 2 * π / ↑N * ↑j)) * Complex.I)).re = (Complex.exp (↑(↑m * φ) * Complex.I + ↑j * (↑(↑m * (2 * π / ↑N)) * Complex.I))).re
      push_cast
      --> ⊢ (Complex.exp (↑m * (↑φ + 2 * ↑π / ↑N * ↑j) * Complex.I)).re = (Complex.exp (↑m * ↑φ * Complex.I + ↑j * (↑m * (2 * ↑π / ↑N) * Complex.I))).re
      ring_nf
    by_cases one : w = 1
    --> one : w = 1
    · refine Finset.sum_le_sum fun j _ => ?_
      --> j : ℕ;  x✝ : j ∈ Finset.range N
      --> ⊢ … ≤ cos (↑m * (0 + 2 * π / ↑N * ↑j)) * cos (0 + 2 * π / ↑N * ↑j) ^ 0
      rw [term 0]
      --> ⊢ … ≤ (Complex.exp (↑(↑m * 0) * Complex.I) * w ^ j).re * cos (0 + 2 * π / ↑N * ↑j) ^ 0
      simp [one, cos_le_one]
    --> one : ¬w = 1
    · simp only [pow_zero, mul_one, term, ← Complex.re_sum, ← Finset.mul_sum, geom_sum_eq one]
      --> ⊢ (Complex.exp (↑(↑m * φ) * Complex.I) * ((w ^ N - 1) / (w - 1))).re ≤ (Complex.exp (↑(↑m * 0) * Complex.I) * ((w ^ N - 1) / (w - 1))).re
      simp [root]
  | succ n ih =>
    -- Each further cosine splits a wave into two.
    --> ih : ∀ (m : ℤ), (fun φ => ∑ j ∈ Finset.range N, cos (↑m * (φ + 2 * π / ↑N * ↑j)) * cos (φ + 2 * π / ↑N * ↑j) ^ n) φ ≤ (fun φ => ∑ j ∈ Finset.range N, cos (↑m * (φ + 2 * π / ↑N * ↑j)) * cos (φ + 2 * π / ↑N * ↑j) ^ n) 0
    --> ⊢ (fun φ => ∑ j ∈ Finset.range N, cos (↑m * (φ + 2 * π / ↑N * ↑j)) * cos (φ + 2 * π / ↑N * ↑j) ^ (n + 1)) φ ≤ (fun φ => ∑ j ∈ Finset.range N, cos (↑m * (φ + 2 * π / ↑N * ↑j)) * cos (φ + 2 * π / ↑N * ↑j) ^ (n + 1)) 0
    have split (t) : cos (m * t) * cos t ^ (n + 1) =
        (cos (↑(m + 1) * t) * cos t ^ n + cos (↑(m - 1) * t) * cos t ^ n) / 2 := by
      push_cast
      --> ⊢ cos (↑m * t) * cos t ^ (n + 1) = (cos ((↑m + 1) * t) * cos t ^ n + cos ((↑m - 1) * t) * cos t ^ n) / 2
      rw [add_one_mul, sub_one_mul, cos_add, cos_sub]
      --> ⊢ cos (↑m * t) * cos t ^ (n + 1) = ((cos (↑m * t) * cos t - sin (↑m * t) * sin t) * cos t ^ n + (cos (↑m * t) * cos t + sin (↑m * t) * sin t) * cos t ^ n) / 2
      ring
    simp only [split, ← Finset.sum_div, Finset.sum_add_distrib]
    --> ⊢ (∑ x ∈ Finset.range N, cos (↑(m + 1) * (φ + 2 * π / ↑N * ↑x)) * cos (φ + 2 * π / ↑N * ↑x) ^ n + ∑ x ∈ Finset.range N, cos (↑(m - 1) * (φ + 2 * π / ↑N * ↑x)) * cos (φ + 2 * π / ↑N * ↑x) ^ n) / 2 ≤ (∑ x ∈ Finset.range N, cos (↑(m + 1) * (0 + 2 * π / ↑N * ↑x)) * cos (0 + 2 * π / ↑N * ↑x) ^ n + ∑ x ∈ Finset.range N, cos (↑(m - 1) * (0 + 2 * π / ↑N * ↑x)) * cos (0 + 2 * π / ↑N * ↑x) ^ n) / 2
    linarith [ih (m + 1), ih (m - 1)]

/-- The same holds for our integrand, which is a series in `cos (2 θ)` with positive
coefficients. -/
theorem sum_normalDensity_sin_le (d θ : ℝ) :
    ∑ j ∈ .range N, normalDensity 1 (d * sin (θ + π / N * j)) ≤
      ∑ j ∈ .range N, normalDensity 1 (d * sin (0 + π / N * j)) := by
  have series (t) : HasSum (fun n : ℕ =>
      normalDensity 1 (d / √2) * (d ^ 2 / 4) ^ n / n.factorial * cos (2 * t) ^ n)
      (normalDensity 1 (d * sin t)) := by
    convert! (NormedSpace.expSeries_div_hasSum_exp (d ^ 2 / 4 * cos (2 * t))).mul_left
      (normalDensity 1 (d / √2)) using 1
    --> ⊢ … = fun i => normalDensity 1 (d / √2) * ((d ^ 2 / 4 * cos (2 * t)) ^ i / ↑i.factorial)
    · exact funext fun n => by rw [mul_pow]; /-> n : ℕ  ⊢ … = normalDensity 1 (d / √2) * ((d ^ 2 / 4) ^ n * cos (2 * t) ^ n / ↑n.factorial) -/ ring
    --> ⊢ normalDensity 1 (d * sin t) = normalDensity 1 (d / √2) * NormedSpace.exp (d ^ 2 / 4 * cos (2 * t))
    · simp only [← exp_eq_exp_ℝ, normalDensity, div_mul_eq_mul_div, ← exp_add, div_pow, mul_pow,
        sq_sqrt zero_le_two, sin_sq_eq_half_sub]
      --> ⊢ rexp (-(d ^ 2 * (1 / 2 - cos (2 * t) / 2) / (2 * 1))) / √(2 * π * 1) = rexp (-(d ^ 2 / 2 / (2 * 1)) + d ^ 2 * cos (2 * t) / 4) / √(2 * π * 1)
      ring_nf
  refine hasSum_le (fun n => ?_) (hasSum_sum fun _ _ => series _) (hasSum_sum fun _ _ => series _)
  --> n : ℕ
  --> ⊢ ∑ i ∈ Finset.range N, normalDensity 1 (d / √2) * (d ^ 2 / 4) ^ n / ↑n.factorial * cos (2 * (θ + π / ↑N * ↑i)) ^ n ≤ ∑ i ∈ Finset.range N, normalDensity 1 (d / √2) * (d ^ 2 / 4) ^ n / ↑n.factorial * cos (2 * (0 + π / ↑N * ↑i)) ^ n
  have := normalDensity_nonneg 1 (d / √2)
  --> this : 0 ≤ normalDensity 1 (d / √2)
  simp only [← Finset.mul_sum]
  --> ⊢ … * ∑ i ∈ Finset.range N, cos (2 * (θ + π / ↑N * ↑i)) ^ n ≤ … * ∑ i ∈ Finset.range N, cos (2 * (0 + π / ↑N * ↑i)) ^ n
  gcongr _ * ?_
  --> ⊢ ∑ i ∈ Finset.range N, cos (2 * (θ + π / ↑N * ↑i)) ^ n ≤ ∑ i ∈ Finset.range N, cos (2 * (0 + π / ↑N * ↑i)) ^ n
  simpa [mul_add, ← mul_assoc, mul_div_assoc] using sum_cos_pow_le (N := N) (2 * θ) n 0

/-- The trapezoidal rule for the integral over all rays from the singularity. -/
theorem integral_rays_le (hN : 0 < N) (d α : ℝ) :
    ∫ θ in -π..π, normalCdf (d * cos (θ - α)) * normalDensity 1 (d * sin (θ - α)) ≤
      π / N * ∑ j ∈ .range N, normalDensity 1 (d * sin (π / N * j)) := by
  let G (θ) := normalCdf (d * cos θ) * normalDensity 1 (d * sin θ)
  have := Differentiable.continuous fun x => (hasDerivAt_normalCdf x).differentiableAt
  --> this : Continuous normalCdf
  have int (β) : IntervalIntegrable (fun θ => G (θ + β)) volume (-π) π :=
    Continuous.intervalIntegrable (by fun_prop) _ _
  have turn (β) : ∫ θ in -π..π, G (θ + β) = ∫ θ in 0..0 + 2 * π, G θ := by
    rw [intervalIntegral.integral_comp_add_right,
      ← Function.Periodic.intervalIntegral_add_eq (by simp [G]) (-π + β)]
    --> ⊢ ∫ (x : ℝ) in -π + β..π + β, G x = ∫ (x : ℝ) in -π + β..-π + β + 2 * π, G x
    ring_nf
  -- Two opposite rays make a line. The integral is the mean of the rule over its starting angle.
  have line (θ) : G θ + G (θ + π) = normalDensity 1 (d * sin θ) := by
    simp [G, normalCdf_neg, normalDensity, sub_mul]
  -- The integral is the average of all the shifted rules, none of which exceeds ours.
  have := intervalIntegral.integral_mono (μ := volume) (neg_le_self pi_nonneg)
    (Continuous.intervalIntegrable (by fun_prop) _ _) intervalIntegrable_const
    (sum_normalDensity_sin_le (N := N) d)
  --> this : ∫ (u : ℝ) in -π..π, ∑ j ∈ Finset.range N, normalDensity 1 (d * sin (u + π / ↑N * ↑j)) ≤ ∫ (u : ℝ) in -π..π, ∑ j ∈ Finset.range N, normalDensity 1 (d * sin (0 + π / ↑N * ↑j))
  simp only [zero_add, ← line (_ + _), add_assoc] at this
  --> this : ∫ (u : ℝ) in -π..π, ∑ x ∈ Finset.range N, (G (u + π / ↑N * ↑x) + G (u + (π / ↑N * ↑x + π))) ≤ ∫ (u : ℝ) in -π..π, ∑ x ∈ Finset.range N, normalDensity 1 (d * sin (π / ↑N * ↑x))
  rw [intervalIntegral.integral_finsetSum fun _ _ => (int _).add (int _)] at this
  --> this : ∑ i ∈ Finset.range N, ∫ (x : ℝ) in -π..π, G (x + π / ↑N * ↑i) + G (x + (π / ↑N * ↑i + π)) ≤ …
  simp only [intervalIntegral.integral_add (int _) (int _), turn, Finset.sum_const,
    Finset.card_range, intervalIntegral.integral_const, nsmul_eq_mul, smul_eq_mul] at this
  --> this : ↑N * ((∫ (θ : ℝ) in 0..0 + 2 * π, G θ) + ∫ (θ : ℝ) in 0..0 + 2 * π, G θ) ≤ (π - -π) * …
  refine (turn (-α)).trans_le ?_
  --> ⊢ ∫ (θ : ℝ) in 0..0 + 2 * π, G θ ≤ π / ↑N * ∑ j ∈ Finset.range N, normalDensity 1 (d * sin (π / ↑N * ↑j))
  rw [div_mul_eq_mul_div, le_div_iff₀ (by positivity)]
  --> ⊢ (∫ (θ : ℝ) in 0..0 + 2 * π, G θ) * ↑N ≤ π * ∑ j ∈ Finset.range N, normalDensity 1 (d * sin (π / ↑N * ↑j))
  linarith

/-- The density of two normal variables. -/
theorem integral_noise_two (f : ℝ × ℝ → ℝ) : ∫ n, f (n 0, n 1) ∂noise (Fin 2) =
    ∫ p : ℝ × ℝ, normalDensity 1 p.1 * normalDensity 1 p.2 * f p := by
  rw [noise, Measure.infinitePi_eq_pi]
  --> ⊢ (∫ (n : Fin 2 → ℝ), f (n 0, n 1) ∂Measure.pi fun x => gaussianReal 0 1) = …
  refine ((measurePreserving_finTwoArrow _).integral_comp' f).trans ?_
  --> ⊢ ∫ (y : ℝ × ℝ), f y ∂(gaussianReal 0 1).prod (gaussianReal 0 1) = …
  have density := (isNormal_coordinate ()).map_eq_withDensity one_pos
  --> density : Measure.map (fun x => x ()) (noise Unit) = ℙ.withDensity fun x => ENNReal.ofReal (normalDensity 1 x)
  rw [(isNormal_coordinate ()).map_eq, toNNReal_one] at density
  --> density : gaussianReal 0 1 = ℙ.withDensity fun x => ENNReal.ofReal (normalDensity 1 x)
  rw [density, prod_withDensity (by fun_prop) (by fun_prop),
    integral_withDensity_eq_integral_toReal_smul (by fun_prop) (.of_forall fun _ => by finiteness)]
  --> ⊢ ∫ (x : ℝ × ℝ), (ENNReal.ofReal (normalDensity 1 x.1) * ENNReal.ofReal (normalDensity 1 x.2)).toReal • f x ∂ℙ.prod ℙ = …
  simp [normalDensity_nonneg, Measure.volume_eq_prod]

/-- For noise of unit width, the trapezoidal rule in the angle overestimates the repulsion. -/
theorem meanLe_coulomb_unit (hN : 0 < N) (x y : ℝ) :
    MeanLe (noise (Fin 2)) (fun n => 1 / √((n 0 + x) ^ 2 + (n 1 + y) ^ 2))
      (π / N * ∑ j ∈ .range N, normalDensity 1 (√(x ^ 2 + y ^ 2) * sin (π / N * j))) := by
  constructor
  --> ⊢ Integrable (fun n => 1 / √((n 0 + x) ^ 2 + (n 1 + y) ^ 2)) (noise (Fin 2))
  · simpa [coulombKernel, EuclideanSpace.norm_eq, drawPoint, draw] using
      (isFrame_X.hasBoundedDensity one_ne_zero).integrable le_rfl !₂[x, y]
  --> ⊢ ∫ (ω : Fin 2 → ℝ), 1 / √((ω 0 + x) ^ 2 + (ω 1 + y) ^ 2) ∂noise (Fin 2) ≤ π / ↑N * …
  obtain ⟨α, hx, hy⟩ : ∃ α, √(x ^ 2 + y ^ 2) * cos α = x ∧ √(x ^ 2 + y ^ 2) * sin α = y :=
    ⟨_, Complex.norm_eq_sqrt_sq_add_sq ⟨x, y⟩ ▸
      And.intro (Complex.norm_mul_cos_arg ⟨x, y⟩) (Complex.norm_mul_sin_arg ⟨x, y⟩)⟩
  generalize √(x ^ 2 + y ^ 2) = d at *
  -- In polar coordinates around the singularity, the Jacobian cancels `1 / r`.
  --> d : ℝ;  hx : d * cos α = x;  hy : d * sin α = y
  --> ⊢ … ≤ π / ↑N * ∑ j ∈ Finset.range N, normalDensity 1 (d * sin (π / ↑N * ↑j))
  let G (p : ℝ × ℝ) :=
    normalDensity 1 (p.1 - d * cos (p.2 - α)) * normalDensity 1 (d * sin (p.2 - α))
  rw [integral_noise_two fun p => 1 / √((p.1 + x) ^ 2 + (p.2 + y) ^ 2),
    Measure.volume_eq_prod, ← integral_sub_right_eq_self _ (x, y), ← Measure.volume_eq_prod,
    ← integral_comp_polarCoord_symm,
    setIntegral_congr_fun (g := G) polarCoord.open_target.measurableSet, polarCoord_target,
    Measure.volume_eq_prod, ← Measure.prod_restrict]
  --> ⊢ ∫ (x : ℝ × ℝ), G x ∂(ℙ.restrict (Ioi 0)).prod (ℙ.restrict (Ioo (-π) π)) ≤ …
  · by_cases int : Integrable G ((volume.restrict (Ioi 0)).prod (volume.restrict (Ioo (-π) π)))
    --> int : Integrable G ((ℙ.restrict (Ioi 0)).prod (ℙ.restrict (Ioo (-π) π)))
    · rw [integral_prod_symm _ int, ← integral_Ioc_eq_integral_Ioo,
        ← intervalIntegral.integral_of_le (neg_le_self pi_nonneg)]
      --> ⊢ ∫ (x : ℝ) in -π..π, ∫ (x_1 : ℝ) in Ioi 0, G (x_1, x) ≤ …
      simpa only [G, integral_mul_const, integral_Ioi_normalDensity] using integral_rays_le hN d α
    --> int : ¬Integrable G ((ℙ.restrict (Ioi 0)).prod (ℙ.restrict (Ioo (-π) π)))
    · exact (integral_undef int).trans_le (by unfold normalDensity; /-> ⊢ 0 ≤ π / ↑N * ∑ j ∈ Finset.range N, rexp (-((d * sin (π / ↑N * ↑j)) ^ 2 / (2 * 1))) / √(2 * π * 1) -/ positivity)
  --> ⊢ EqOn (fun p => p.1 • (normalDensity 1 (↑polarCoord.symm p - (x, y)).1 * normalDensity 1 (↑polarCoord.symm p - (x, y)).2 * (1 / √(((↑polarCoord.symm p - (x, y)).1 + x) ^ 2 + ((↑polarCoord.symm p - (x, y)).2 + y) ^ 2)))) G polarCoord.target
  rintro ⟨t, θ⟩ ⟨ht : 0 < t, -⟩
  --> t θ : ℝ;  ht : 0 < t  ⊢ … (t, θ) = G (t, θ)
  simp only [polarCoord_symm_apply, Prod.mk_sub_mk, sub_add_cancel, mul_pow, ← mul_add,
    cos_sq_add_sin_sq, mul_one, sqrt_sq ht.le, smul_eq_mul, mul_one_div, mul_div_cancel₀ _ ht.ne']
  --> ⊢ normalDensity 1 (t * cos θ - x) * normalDensity 1 (t * sin θ - y) = G (t, θ)
  simp only [G, normalDensity, div_mul_div_comm, ← exp_add, ← hx, ← hy, cos_sub, sin_sub]
  --> ⊢ rexp (-((t * cos θ - d * cos α) ^ 2 / (2 * 1)) + -((t * sin θ - d * sin α) ^ 2 / (2 * 1))) / (√(2 * π * 1) * √(2 * π * 1)) = rexp (-((t - d * (cos θ * cos α + sin θ * sin α)) ^ 2 / (2 * 1)) + -((d * (sin θ * cos α - cos θ * sin α)) ^ 2 / (2 * 1))) / (√(2 * π * 1) * √(2 * π * 1))
  congr 2
  --> ⊢ -((t * cos θ - d * cos α) ^ 2 / (2 * 1)) + -((t * sin θ - d * sin α) ^ 2 / (2 * 1)) = -((t - d * (cos θ * cos α + sin θ * sin α)) ^ 2 / (2 * 1)) + -((d * (sin θ * cos α - cos θ * sin α)) ^ 2 / (2 * 1))
  linear_combination (d ^ 2 * (cos α ^ 2 + sin α ^ 2) - t ^ 2) / 2 * cos_sq_add_sin_sq θ

/-- **The smeared repulsion** is at most a sum of `N` Gaussians. -/
theorem meanLe_coulomb (hN : 0 < N) (hs : 0 < s) (x y : ℝ) :
    MeanLe (noise (Fin 2)) (fun n => 1 / √((x + s * n 0) ^ 2 + (y + s * n 1) ^ 2))
      (π / (√(2 * π) * s * N) * ∑ j ∈ .range N,
        exp (-(sin (π / N * j) ^ 2 / (2 * s ^ 2) * (x ^ 2 + y ^ 2)))) := by
  convert (meanLe_coulomb_unit hN (x / s) (y / s)).const_mul
    (one_div_nonneg.2 (sqrt_nonneg (s ^ 2))) using 1
  --> ⊢ … = fun ω => 1 / √(s ^ 2) * (1 / √((ω 0 + x / s) ^ 2 + (ω 1 + y / s) ^ 2))
  · ext n
    --> n : Fin 2 → ℝ
    --> ⊢ 1 / √((x + s * n 0) ^ 2 + (y + s * n 1) ^ 2) = 1 / √(s ^ 2) * (1 / √((n 0 + x / s) ^ 2 + (n 1 + y / s) ^ 2))
    rw [one_div_mul_one_div, ← sqrt_mul (sq_nonneg s)]
    --> ⊢ 1 / √((x + s * n 0) ^ 2 + (y + s * n 1) ^ 2) = 1 / √(s ^ 2 * ((n 0 + x / s) ^ 2 + (n 1 + y / s) ^ 2))
    congr 2
    --> ⊢ (x + s * n 0) ^ 2 + (y + s * n 1) ^ 2 = s ^ 2 * ((n 0 + x / s) ^ 2 + (n 1 + y / s) ^ 2)
    field
  --> ⊢ π / (√(2 * π) * s * ↑N) * … = 1 / √(s ^ 2) * (π / ↑N * ∑ j ∈ Finset.range N, normalDensity 1 (√((x / s) ^ 2 + (y / s) ^ 2) * sin (π / ↑N * ↑j)))
  · simp only [Finset.mul_sum, normalDensity, mul_pow, sqrt_sq hs.le,
      sq_sqrt (add_nonneg (sq_nonneg _) (sq_nonneg _))]
    --> ⊢ ∑ i ∈ Finset.range N, π / (√(2 * π) * s * ↑N) * rexp (-(sin (π / ↑N * ↑i) ^ 2 / (2 * s ^ 2) * (x ^ 2 + y ^ 2))) = ∑ i ∈ Finset.range N, 1 / s * (π / ↑N * (rexp (-(((x / s) ^ 2 + (y / s) ^ 2) * sin (π / ↑N * ↑i) ^ 2 / (2 * 1))) / √(2 * π * 1)))
    exact Finset.sum_congr rfl fun j _ => by field_simp

/-! ## The cost of a test -/

/-- A bound on the mean of `exp (κ * t)` over `t < 0`, if `t` has unit variance and a mean below
`x ≤ 0`. For `x = 0` it holds for any mean. -/
noncomputable def shoulder (κ x : ℝ) : ℝ :=
  exp (κ * x) * (normalDensity 1 0 / κ + exp (κ ^ 2 / 2) * (normalCdf (-x - κ) - normalCdf (-κ)))

/-- Below `min y 0` we replace the density by its peak, and above it we move the mean up to `y`. -/
theorem meanLe_shoulder {κ : ℝ} (hκ : 0 < κ) (le : x ≤ y) :
    MeanLe (volume.restrict (Iic 0)) (fun t => normalDensity 1 (t - x) * exp (κ * t))
    (shoulder κ (min y 0)) := by
  have peak (t) : normalDensity 1 (t - x) * exp (κ * t) ≤ normalDensity 1 0 * exp (κ * t) := by
    unfold normalDensity
    --> ⊢ rexp (-((t - x) ^ 2 / (2 * 1))) / √(2 * π * 1) * rexp (κ * t) ≤ rexp (-(0 ^ 2 / (2 * 1))) / √(2 * π * 1) * rexp (κ * t)
    gcongr exp (-(?_ / _)) / _ * _
    --> ⊢ 0 ^ 2 ≤ (t - x) ^ 2
    simp [sq_nonneg]
  have left (b) :=
    ((MeanLe.mk (integrableOn_exp_mul_Iic hκ b) (integral_exp_mul_Iic hκ b).le).const_mul
      (normalDensity_nonneg 1 0)).of_le
      (by fun_prop) (fun _ => by unfold normalDensity; positivity) peak
  --> left : ∀ (b : ℝ), MeanLe (ℙ.restrict (Iic b)) (fun ω => normalDensity 1 (ω - x) * rexp (κ * ω)) (normalDensity 1 0 * (rexp (κ * b) / κ))
  have middle : ∫ t in min y 0..0, normalDensity 1 (t - x) * exp (κ * t) ≤
      exp (κ * min y 0) * exp (κ ^ 2 / 2) * partialMoment (min y 0 + κ) (min y 0) 0 0 := by
    rcases le_total 0 y with hy | hy
    --> hy : 0 ≤ y
    · simp [hy, partialMoment]
    --> hy : y ≤ 0
    rw [min_eq_left hy, partialMoment, ← intervalIntegral.integral_const_mul]
    --> ⊢ ∫ (t : ℝ) in y..0, … ≤ ∫ (x : ℝ) in y..0, rexp (κ * y) * rexp (κ ^ 2 / 2) * (x ^ 0 * normalDensity 1 (x - (y + κ)))
    refine intervalIntegral.integral_mono_on hy (Continuous.intervalIntegrable (by fun_prop) _ _)
      (Continuous.intervalIntegrable (by fun_prop) _ _) fun t ht => ?_
    --> t : ℝ;  ht : t ∈ Icc y 0
    --> ⊢ … ≤ rexp (κ * y) * rexp (κ ^ 2 / 2) * (t ^ 0 * normalDensity 1 (t - (y + κ)))
    simp only [normalDensity, pow_zero, one_mul, div_mul_eq_mul_div, ← mul_div_assoc, ← exp_add]
    --> ⊢ rexp (-((t - x) ^ 2 / (2 * 1)) + κ * t) / √(2 * π * 1) ≤ rexp (κ * y + κ ^ 2 / 2 + -((t - (y + κ)) ^ 2 / (2 * 1))) / √(2 * π * 1)
    gcongr exp ?_ / _
    --> ⊢ -((t - x) ^ 2 / (2 * 1)) + κ * t ≤ κ * y + κ ^ 2 / 2 + -((t - (y + κ)) ^ 2 / (2 * 1))
    nlinarith [ht.1]
  rw [← intervalIntegral.integral_Iic_sub_Iic (left _).1 (left _).1, partialMoment_zero,
    sub_add_cancel_left, ← sub_sub, zero_sub] at middle
  --> middle : ∫ (x_1 : ℝ) in Iic 0, normalDensity 1 (x_1 - x) * rexp (κ * x_1) ∂ℙ - ∫ (x_1 : ℝ) in Iic (min y 0), normalDensity 1 (x_1 - x) * rexp (κ * x_1) ∂ℙ ≤ … * (normalCdf (-min y 0 - κ) - normalCdf (-κ))
  exact ⟨(left 0).1, by unfold shoulder; /-> ⊢ ∫ (ω : ℝ) in Iic 0, normalDensity 1 (ω - x) * rexp (κ * ω) ≤ rexp (κ * min y 0) * (normalDensity 1 0 / κ + rexp (κ ^ 2 / 2) * (normalCdf (-min y 0 - κ) - normalCdf (-κ))) -/ linear_combination middle + (left (min y 0)).2⟩

@[fun_prop] theorem measurable_fine (r c κ : ℝ) : Measurable (fine r c κ) :=
  .ite measurableSet_Iio (by fun_prop) measurable_const

theorem fine_nonneg {r c : ℝ} (hr : 0 ≤ r) (hc : 0 ≤ c) (κ t : ℝ) : 0 ≤ fine r c κ t := by
  unfold fine
  --> ⊢ 0 ≤ if t < 0 then (r + 5 / 2 * c) * rexp (κ * t) else c
  positivity

/-- **The smeared cost of a test**, whose value without the noise is at most `s * y`. -/
theorem meanLe_fine {r c κ : ℝ} (hr : 0 ≤ r) (hc : 0 ≤ c) (hκ : 0 < κ) (hs : 0 < s)
    (le : x / s ≤ y) : MeanLe (noise (Fin 2)) (fun n => fine r c κ (x - s * n 0))
      ((r + 5 / 2 * c) * shoulder (κ * s) (min y 0) + c * normalCdf y) := by
  have left := (meanLe_shoulder (mul_pos hκ hs) le).const_mul (y := r + 5 / 2 * c) (by positivity)
  --> left : MeanLe (ℙ.restrict (Iic 0)) (fun ω => (r + 5 / 2 * c) * (normalDensity 1 (ω - x / s) * rexp (κ * s * ω))) ((r + 5 / 2 * c) * shoulder (κ * s) (min y 0))
  have right := (MeanLe.mk (integrable_normalDensity.comp_sub_right _).restrict
    ((integral_Ioi_normalDensity _).trans_le
      (monotone_of_hasDerivAt_nonneg hasDerivAt_normalCdf (normalDensity_nonneg 1) le))).const_mul
    hc
  --> right : MeanLe (ℙ.restrict (Ioi 0)) (fun ω => c * normalDensity 1 (ω - x / s)) (c * normalCdf y)
  rw [← restrict_Iio_eq_restrict_Iic] at left
  --> left : MeanLe (ℙ.restrict (Iio 0)) … …
  rw [restrict_Ioi_eq_restrict_Ici, ← compl_Iio] at right
  --> right : MeanLe (ℙ.restrict (Iio 0)ᶜ) (fun ω => c * normalDensity 1 (ω - x / s)) (c * normalCdf y)
  have both := MeanLe.mk
    ((Integrable.piecewise nullMeasurableSet_Iio left.1 right.1).comp_sub_left (x / s))
    ((integral_sub_left_eq_self ..).trans_le
      ((integral_piecewise measurableSet_Iio left.1 right.1).trans_le (add_le_add left.2 right.2)))
  --> both : MeanLe ℙ (fun t => (Iio 0).piecewise (fun ω => (r + 5 / 2 * c) * (normalDensity 1 (ω - x / s) * rexp (κ * s * ω))) (fun ω => c * normalDensity 1 (ω - x / s)) (x / s - t)) ((r + 5 / 2 * c) * shoulder (κ * s) (min y 0) + c * normalCdf y)
  have meas : Measurable fun t => fine r c κ (x - s * t) := by fun_prop
  suffices MeanLe volume (fun t => normalDensity 1 t * fine r c κ (x - s * t)) _ from
    ⟨((isNormal_coordinate 0).integrable_comp one_pos meas).2 this.1,
      ((isNormal_coordinate 0).integral_comp one_pos meas).trans_le this.2⟩
  --> ⊢ MeanLe ℙ (fun t => normalDensity 1 t * fine r c κ (x - s * t)) …
  convert both using 2 with t
  --> t : ℝ
  --> ⊢ … = (Iio 0).piecewise (fun ω => (r + 5 / 2 * c) * (normalDensity 1 (ω - x / s) * rexp (κ * s * ω))) (fun ω => c * normalDensity 1 (ω - x / s)) (x / s - t)
  simp only [fine, piecewise, mem_Iio, sub_neg, div_lt_iff₀' hs, sub_sub_cancel_left, normalDensity,
    neg_sq]
  --> ⊢ (rexp (-(t ^ 2 / (2 * 1))) / √(2 * π * 1) * if x < s * t then (r + 5 / 2 * c) * rexp (κ * (x - s * t)) else c) = if x < s * t then (r + 5 / 2 * c) * (rexp (-(t ^ 2 / (2 * 1))) / √(2 * π * 1) * rexp (κ * s * (x / s - t))) else c * (rexp (-(t ^ 2 / (2 * 1))) / √(2 * π * 1))
  split_ifs <;> field_simp

/-- An appeal has one more factor, which the other component of the noise smears. -/
theorem meanLe_mul_exp {f : ℝ → ℝ} {τ gap : ℝ} (h : MeanLe (noise (Fin 2)) (fun n => f (n 0)) x)
    (hf : Measurable f) (pos : ∀ t, 0 ≤ f t) (hτ : 0 ≤ τ) (apart : gap ≤ τ * |y|) :
    MeanLe (noise (Fin 2)) (fun n => f (n 0) * exp (-(τ * |y + s * n 1|)))
      (x * exp ((τ * s) ^ 2 / 2) * exp (-gap)) := by
  have linear (t) : MeanLe (noise (Fin 2)) (fun n => exp (t * n 1)) (exp (t ^ 2 / 2)) := by
    have mem := Submodule.smul_mem _ t (X_mem_linearForms (1 : Fin 2))
    --> mem : t • MvPolynomial.X 1 ∈ linearForms (Fin 2)
    simpa [draw, mean_X_mul, sq] using
      MeanLe.mk (moderate_exp_draw mem).integrable (integral_exp_draw mem).le
  obtain ⟨t, square, le⟩ : ∃ t, t ^ 2 = (τ * s) ^ 2 ∧ ∀ n, -(τ * |y + s * n|) ≤ -gap + t * n := by
    obtain eq | eq := abs_choice y <;> rw [eq] at apart
    --> apart : gap ≤ τ * y;  eq : |y| = y
    · exact ⟨_, neg_sq _, fun n => by linear_combination apart + τ * le_abs_self (y + s * n)⟩
    --> apart : gap ≤ τ * -y;  eq : |y| = -y
    · exact ⟨_, rfl, fun n => by linear_combination apart + τ * neg_le_abs (y + s * n)⟩
  have side := ((linear t).const_mul (exp_nonneg _)).of_le (by fun_prop) (fun _ => exp_nonneg _)
    fun n => (exp_le_exp.2 (le (n 1))).trans_eq (exp_add ..)
  --> side : MeanLe (noise (Fin 2)) (fun x => rexp (-(τ * |y + s * x 1|))) (rexp (-gap) * rexp (t ^ 2 / 2))
  have indep : IndepFun (fun n => f (n 0)) (fun n => exp (-(τ * |y + s * n 1|))) (noise (Fin 2)) :=
    ((iIndepFun_infinitePi fun _ => measurable_id).indepFun zero_ne_one).comp
      (ψ := fun n => exp (-(τ * |y + s * n|))) hf (by fun_prop)
  refine ⟨indep.integrable_mul h.1 side.1, ?_⟩
  --> ⊢ ∫ (ω : Fin 2 → ℝ), f (ω 0) * rexp (-(τ * |y + s * ω 1|)) ∂noise (Fin 2) ≤ x * rexp ((τ * s) ^ 2 / 2) * rexp (-gap)
  rw [indep.integral_fun_mul_eq_mul_integral h.1.1 side.1.1, mul_right_comm, mul_assoc, ← square]
  --> ⊢ (∫ (x : Fin 2 → ℝ), f (x 0) ∂noise (Fin 2)) * ∫ (x : Fin 2 → ℝ), rexp (-(τ * |y + s * x 1|)) ∂noise (Fin 2) ≤ x * (rexp (-gap) * rexp (t ^ 2 / 2))
  exact mul_le_mul_of_nonneg h.2 side.2 (integral_nonneg fun _ => pos _) (by positivity)

theorem normalCdf_le_one (x : ℝ) : normalCdf x ≤ 1 := by
  rw [← sub_nonneg, ← normalCdf_neg, ← integral_Ioi_normalDensity]
  --> ⊢ 0 ≤ ∫ (t : ℝ) in Ioi 0, normalDensity 1 (t - -x)
  exact integral_nonneg fun _ => normalDensity_nonneg ..

end Jellium.Flow

end Flow.Smear

section Flow.Isotropy

/-! # Moments of one displacement

In a state with a sixfold axis, the moments of a displacement up to the fourth are the same in all
directions. So one fourth moment bounds those of all sums of displacements, and the chance that a
displacement is very large. -/

open MeasureTheory ProbabilityTheory MvPolynomial Matrix Real Jellium.Crystal
open scoped RealInnerProductSpace Finset

namespace Jellium.Flow

variable {d : ℕ} {σ : Type*} {U U' : Fin d → Poly d} {m m₂ m₄ : ℝ}

/-- The moments of a linear form plus a small polynomial that is orthogonal to all linear forms. By
convexity, `(ℓ + y) ^ 4` is at most `ℓ ^ 4 / 0.9 ^ 3 + y ^ 4 / 0.1 ^ 3`. -/
theorem moments_linear_add {ℓ y : MvPolynomial σ ℝ} (hℓ : ℓ ∈ linearForms σ)
    (hy : ∀ v, mean (pderiv v y) = 0) :
    mean ((ℓ + y) ^ 2) = mean (ℓ ^ 2) + mean (y ^ 2) ∧
    mean ((ℓ + y) ^ 4) ≤ 1.372 * (3 * mean (ℓ ^ 2) ^ 2) + 1000 * mean (y ^ 4) := by
  have ortho (y) (hy : ∀ v, mean (pderiv v y) = 0) : mean (ℓ * y) = 0 := by
    obtain ⟨c, rfl⟩ := Finsupp.mem_span_range_iff_exists_finsupp.1 hℓ
    --> c : σ →₀ ℝ;  hℓ : (c.sum fun i a => a • X i) ∈ linearForms σ
    --> ⊢ mean ((c.sum fun i a => a • X i) * y) = 0
    simp [Finsupp.sum, Finset.sum_mul, mean_X_mul, hy]
  refine ⟨by simp [add_sq, add_mul, two_mul, ortho y hy], ?_⟩
  -- A normal variable's fourth moment is three times the square of its second.
  --> ⊢ mean ((ℓ + y) ^ 4) ≤ 1.372 * (3 * mean (ℓ ^ 2) ^ 2) + 1000 * mean (y ^ 4)
  have wick := ortho (ℓ ^ 3 - (3 * mean (ℓ ^ 2)) • ℓ) fun v => by
    --> v : σ  ⊢ mean ((pderiv v) (ℓ ^ 3 - (3 * mean (ℓ ^ 2)) • ℓ)) = 0
    simp only [map_sub, Derivation.leibniz_pow, Derivation.map_smul, map_nsmul, map_smul,
      pderiv_linearForm hℓ, smul_eq_mul, mul_comm _ (C _), mean_C_mul, mean_C]
    --> ⊢ 3 • (slopes ℓ v * mean (ℓ ^ (3 - 1))) - 3 * mean (ℓ ^ 2) * slopes ℓ v = 0
    ring
  --> wick : mean (ℓ * (ℓ ^ 3 - (3 * mean (ℓ ^ 2)) • ℓ)) = 0
  rw [mul_sub, mul_smul_comm, ← pow_succ', ← sq, map_sub, map_smul, smul_eq_mul] at wick
  --> wick : mean (ℓ ^ (3 + 1)) - 3 * mean (ℓ ^ 2) * mean (ℓ ^ 2) = 0
  have split (a b : ℝ) : (a + b) ^ 4 ≤ 1.372 * a ^ 4 + 1000 * b ^ 4 := by
    have convex := (Even.convexOn_pow (𝕜 := ℝ) (n := 4) (by decide)).2 (Set.mem_univ (a / 0.9))
      (Set.mem_univ (10 * b)) (by norm_num : (0 : ℝ) ≤ 0.9) (by norm_num : (0 : ℝ) ≤ 0.1)
      (by norm_num)
    --> convex : (fun x => x ^ 4) (0.9 • (a / 0.9) + 0.1 • (10 * b)) ≤ 0.9 • (fun x => x ^ 4) (a / 0.9) + 0.1 • (fun x => x ^ 4) (10 * b)
    norm_num at convex
    --> convex : (9 / 10 * (a / (9 / 10)) + 1 / 10 * (10 * b)) ^ 4 ≤ 9 / 10 * (a / (9 / 10)) ^ 4 + 1 / 10 * (10 * b) ^ 4
    linarith [sq_nonneg (a ^ 2)]
  have le := mean_le_mean (p := (ℓ + y) ^ 4) (q := C 1.372 * ℓ ^ 4 + C 1000 * y ^ 4)
    (by simp [split])
  --> le : mean ((ℓ + y) ^ 4) ≤ mean (C 1.372 * ℓ ^ 4 + C 1000 * y ^ 4)
  rw [map_add, mean_C_mul, mean_C_mul] at le
  --> le : mean ((ℓ + y) ^ 4) ≤ 1.372 * mean (ℓ ^ 4) + 1000 * mean (y ^ 4)
  linarith

/-- The component of `U` along `c`. -/
noncomputable def along (U : Fin d → Poly d) (c : Point d) : Poly d := ∑ k, c k • U k

theorem inner_drawField (c : Point d) (ω : Var d → ℝ) (i : Site d) :
    ⟪c, drawField U ω i⟫ = draw (shift i (along U c)) ω := by
  simp [along, drawField, drawPoint, draw, PiLp.inner_apply, mul_comm]

theorem integral_inner_pow (U : Fin d → Poly d) (c : Point d) (i : Site d) (n : ℕ) :
    ∫ ω, ⟪c, drawField U ω i⟫ ^ n ∂noise _ = mean (along U c ^ n) := by
  rw [← mean_shift i, ← integral_draw]
  --> ⊢ … = ∫ (ω : Var d → ℝ), draw ((shift i) (along U c ^ n)) ω ∂noise (Var d)
  simp only [inner_drawField, draw, map_pow]

theorem moderate_inner (U : Fin d → Poly d) (c : Point d) (i : Site d) :
    Moderate (⟪c, drawField U · i⟫) := by
  simpa only [inner_drawField] using moderate_draw _

/-- Every unit component of `U` has a symmetric distribution, with the moments `m₂` and `m₄`. -/
structure IsIsotropic (U : Fin d → Poly d) (m₂ m₄ : ℝ) : Prop where
  symm (c : Point d) :
    IdentDistrib (-⟪c, drawField U · 0⟫) (⟪c, drawField U · 0⟫) (noise _) (noise _)
  second (c : Point d) : mean (along U c ^ 2) = ‖c‖ ^ 2 * m₂
  fourth (c : Point d) : mean (along U c ^ 4) = ‖c‖ ^ 4 * m₄

/-- In the plane, an orthogonal matrix of trace one is a rotation by 60°. That is enough symmetry
for the moments up to the fourth. -/
theorem IsCovariant.isIsotropic {a A G} (hU : IsCovariant A G U) (h : IsTurn a A G) (hd : d = 2)
    (trace : G.trace = 1) {e : Point d} (he : ‖e‖ = 1) :
    IsIsotropic U (mean (along U e ^ 2)) (mean (along U e ^ 4)) := by
  subst hd
  --> U : Fin 2 → Poly 2;  a : Fin 2 → Point 2;  A : Site 2 →+ Site 2;  G : Matrix (Fin 2) (Fin 2) ℝ
  --> e : Point 2
  let R (c : Point 2) : Point 2 := .toLp 2 (G *ᵥ c)
  have law (c) : IdentDistrib (⟪R c, drawField U · 0⟫) (⟪c, drawField U · 0⟫) (noise _)
      (noise _) := by
    simpa only [Function.comp_def, R, EuclideanSpace.inner_eq_star_dotProduct, star_trivial,
      map_zero, dotProduct_mulVec, mulVec_transpose] using
      (hU.identDistrib h).comp (u := (⟪c, · 0⟫)) (by fun_prop)
  --> law : ∀ (c : Point 2), IdentDistrib (fun x => ⟪R c, drawField U x 0⟫) (fun x => ⟪c, drawField U x 0⟫) (noise (Var 2)) (noise (Var 2))
  obtain ⟨h₀, h₁, h₂, h₃⟩ : G 0 0 = 1 / 2 ∧ G 1 1 = 1 / 2 ∧ G 0 1 = -G 1 0 ∧ G 1 0 ^ 2 = 3 / 4 := by
    have := h.sum_mul
    --> this : ∀ (k k' : Fin 2), ∑ l, G l k * G l k' = if k = k' then 1 else 0
    simp only [trace_fin_two, Fin.sum_univ_two, Fin.forall_fin_two, Fin.reduceEq, reduceIte]
      at this trace
    --> this : (G 0 0 * G 0 0 + G 1 0 * G 1 0 = 1 ∧ G 0 0 * G 0 1 + G 1 0 * G 1 1 = 0) ∧ G 0 1 * G 0 0 + G 1 1 * G 1 0 = 0 ∧ G 0 1 * G 0 1 + G 1 1 * G 1 1 = 1
    --> trace : G 0 0 + G 1 1 = 1
    obtain ⟨⟨left, cross⟩, -, right⟩ := this
    --> left : G 0 0 * G 0 0 + G 1 0 * G 1 0 = 1;  cross : G 0 0 * G 0 1 + G 1 0 * G 1 1 = 0
    --> right : G 0 1 * G 0 1 + G 1 1 * G 1 1 = 1
    have same : G 0 0 = G 1 1 := by
      linear_combination G 1 1 ^ 2 * left - G 0 0 ^ 2 * right +
        (G 0 0 * G 0 1 - G 1 0 * G 1 1) * cross - (G 0 0 - G 1 1) * trace
    simp only [same, show G 1 1 = 1 / 2 by linarith, true_and] at left cross ⊢
    --> left : 1 / 2 * (1 / 2) + G 1 0 * G 1 0 = 1;  cross : 1 / 2 * G 0 1 + G 1 0 * (1 / 2) = 0
    --> ⊢ G 0 1 = -G 1 0 ∧ G 1 0 ^ 2 = 3 / 4
    constructor <;> linarith
  -- Three turns reverse a direction. Summed over them, the second and fourth powers are isotropic.
  have three (c x : Point 2) : ⟪R (R (R c)), x⟫ = -⟪c, x⟫ ∧
      ⟪c, x⟫ ^ 2 + ⟪R c, x⟫ ^ 2 + ⟪R (R c), x⟫ ^ 2 = ‖c‖ ^ 2 * (3 / 2 * ‖x‖ ^ 2) ∧
      ⟪c, x⟫ ^ 4 + ⟪R c, x⟫ ^ 4 + ⟪R (R c), x⟫ ^ 4 = ‖c‖ ^ 4 * (9 / 8 * ‖x‖ ^ 4) := by
    have step (c) : ⟪R (R c), x⟫ = ⟪R c, x⟫ - ⟪c, x⟫ ∧
        ‖c‖ ^ 2 * ‖x‖ ^ 2 = ⟪c, x⟫ ^ 2 + (2 * ⟪R c, x⟫ - ⟪c, x⟫) ^ 2 / 3 := by
      simp only [EuclideanSpace.real_norm_sq_eq, R, PiLp.inner_apply, Real.inner_apply, mulVec,
        dotProduct, Fin.sum_univ_two, h₀, h₁, h₂]
      constructor
      --> ⊢ (1 / 2 * (1 / 2 * c.ofLp 0 + -G 1 0 * c.ofLp 1) + -G 1 0 * (G 1 0 * c.ofLp 0 + 1 / 2 * c.ofLp 1)) * x.ofLp 0 + (G 1 0 * (1 / 2 * c.ofLp 0 + -G 1 0 * c.ofLp 1) + 1 / 2 * (G 1 0 * c.ofLp 0 + 1 / 2 * c.ofLp 1)) * x.ofLp 1 = (1 / 2 * c.ofLp 0 + -G 1 0 * c.ofLp 1) * x.ofLp 0 + (G 1 0 * c.ofLp 0 + 1 / 2 * c.ofLp 1) * x.ofLp 1 - (c.ofLp 0 * x.ofLp 0 + c.ofLp 1 * x.ofLp 1)
      · linear_combination -(c 0 * x 0 + c 1 * x 1) * h₃
      --> ⊢ (c.ofLp 0 ^ 2 + c.ofLp 1 ^ 2) * (x.ofLp 0 ^ 2 + x.ofLp 1 ^ 2) = (c.ofLp 0 * x.ofLp 0 + c.ofLp 1 * x.ofLp 1) ^ 2 + (2 * ((1 / 2 * c.ofLp 0 + -G 1 0 * c.ofLp 1) * x.ofLp 0 + (G 1 0 * c.ofLp 0 + 1 / 2 * c.ofLp 1) * x.ofLp 1) - (c.ofLp 0 * x.ofLp 0 + c.ofLp 1 * x.ofLp 1)) ^ 2 / 3
      · linear_combination -4 / 3 * (c 0 * x 1 - c 1 * x 0) ^ 2 * h₃
    simp only [fun c => (step c).1]
    --> ⊢ ⟪R c, x⟫ - ⟪c, x⟫ - ⟪R c, x⟫ = -⟪c, x⟫ ∧ ⟪c, x⟫ ^ 2 + ⟪R c, x⟫ ^ 2 + (⟪R c, x⟫ - ⟪c, x⟫) ^ 2 = ‖c‖ ^ 2 * (3 / 2 * ‖x‖ ^ 2) ∧ ⟪c, x⟫ ^ 4 + ⟪R c, x⟫ ^ 4 + (⟪R c, x⟫ - ⟪c, x⟫) ^ 4 = ‖c‖ ^ 4 * (9 / 8 * ‖x‖ ^ 4)
    exact ⟨by ring, by linarith [(step c).2], by linarith [congr($((step c).2) ^ 2)]⟩
  have average (c n) : mean (along U c ^ n) = (∫ ω, ⟪c, drawField U ω 0⟫ ^ n +
      ⟪R c, drawField U ω 0⟫ ^ n + ⟪R (R c), drawField U ω 0⟫ ^ n ∂noise _) / 3 := by
    have int (c) := (moderate_inner U c 0).2 n
    --> int : ∀ (c : Point 2), Integrable (fun ω => ⟪c, drawField U ω 0⟫ ^ n) (noise (Var 2))
    rw [integral_add ((int _).fun_add (int _)) (int _), integral_add (int _) (int _),
      (law (R c)).pow.integral_eq, (law c).pow.integral_eq, integral_inner_pow]
    --> ⊢ mean (along U c ^ n) = (mean (along U c ^ n) + mean (along U c ^ n) + mean (along U c ^ n)) / 3
    ring
  --> average : ∀ (c : Point 2) (n : ℕ), mean (along U c ^ n) = (∫ (ω : Var 2 → ℝ), ⟪c, drawField U ω 0⟫ ^ n + ⟪R c, drawField U ω 0⟫ ^ n + ⟪R (R c), drawField U ω 0⟫ ^ n ∂noise (Var 2)) / 3
  refine ⟨fun c => by simpa only [three] using (law _).trans ((law _).trans (law c)), ?_, ?_⟩
  --> ⊢ ∀ (c : Point 2), mean (along U c ^ 2) = ‖c‖ ^ 2 * mean (along U e ^ 2)
  all_goals simp only [average, three, he, integral_const_mul, one_pow, one_mul, mul_div_assoc,
    implies_true]

/-- In the plane, four directions give the fourth power of a length. -/
theorem meanLe_norm_pow_four {Ω : Type*} [MeasurableSpace Ω] {P : Measure Ω} {V : Ω → Point 2}
    (h : ∀ c, MeanLe P (⟪c, V ·⟫ ^ 4) (‖c‖ ^ 4 * m)) : MeanLe P (‖V ·‖ ^ 4) (8 / 3 * m) := by
  convert (((h !₂[1, 0]).add (h !₂[0, 1])).const_mul (y := 2 / 3) (by norm_num)).add
    (((h !₂[1, 1]).add (h !₂[1, -1])).const_mul (y := 1 / 6) (by norm_num)) using 1
  --> ⊢ (fun x => ‖V x‖ ^ 4) = fun ω => 2 / 3 * (⟪!₂[1, 0], V ω⟫ ^ 4 + ⟪!₂[0, 1], V ω⟫ ^ 4) + 1 / 6 * (⟪!₂[1, 1], V ω⟫ ^ 4 + ⟪!₂[1, -1], V ω⟫ ^ 4)
  all_goals
    simp [pow_mul ‖_‖ 2 2, EuclideanSpace.real_norm_sq_eq, PiLp.inner_apply]
    ring_nf

namespace IsIsotropic

variable (h : IsIsotropic U m₂ m₄) (le : m₄ ≤ m)
include h le

theorem meanLe_fourth (c : Point d) (i : Site d) :
    MeanLe (noise _) (⟪c, drawField U · i⟫ ^ 4) (‖c‖ ^ 4 * m) :=
  ⟨(moderate_inner ..).2 4, by grw [integral_inner_pow, h.fourth, le]⟩

/-- By Hölder's inequality, that bounds any sum. -/
theorem meanLe_sum (n : ℕ) (c : ℕ → Point d) (site : ℕ → Site d) :
    MeanLe (noise _) (fun ω => (∑ j ∈ .range n, ⟪c j, drawField U ω (site j)⟫) ^ 4)
      (n ^ 3 * ∑ j ∈ .range n, ‖c j‖ ^ 4 * m) := by
  refine ((MeanLe.sum fun j _ => h.meanLe_fourth le (c j) (site j)).const_mul (by positivity)).of_le
    (by fun_prop) (fun _ => by positivity) fun ω => ?_
  --> ω : Var d → ℝ  ⊢ … ≤ ↑n ^ 3 * ∑ t ∈ Finset.range n, ⟪c t, drawField U ω (site t)⟫ ^ 4
  grw [← Even.pow_abs ⟨2, rfl⟩, Finset.abs_sum_le_sum_abs,
    pow_sum_le_card_mul_sum_pow fun _ _ => abs_nonneg _]
  --> ⊢ ↑(#(Finset.range n)) ^ (2 + 1) * ∑ i ∈ Finset.range n, |⟪c i, drawField U ω (site i)⟫| ^ (2 + 1 + 1) ≤ …
  simp [Even.pow_abs (n := 4) ⟨2, rfl⟩]

/-- The moments of the difference between two independent displacements. -/
theorem meanLe_far (hd : d = 2) {i : Site d}
    (indep : IndepFun (drawField U · i) (drawField U · 0) (noise _)) :
    MeanLe (noise _) (fun ω => ‖drawField U ω i - drawField U ω 0‖ ^ 2) (2 * (2 * m₂)) ∧
    MeanLe (noise _) (fun ω => ‖drawField U ω i - drawField U ω 0‖ ^ 4)
    (8 / 3 * (2 * m + 6 * m₂ ^ 2)) := by
  subst hd
  --> U : Fin 2 → Poly 2;  i : Site 2
  --> indep : (fun x => drawField U x i) ⟂ᵢ[noise (Var 2)] fun x => drawField U x 0
  --> ⊢ MeanLe (noise (Var 2)) … (2 * (2 * m₂)) ∧ MeanLe (noise (Var 2)) … (8 / 3 * (2 * m + 6 * m₂ ^ 2))
  have first (c) : mean (along U c) = 0 := by
    rw [← pow_one (along U c), ← integral_inner_pow U c 0]
    --> ⊢ ∫ (ω : Var 2 → ℝ), ⟪c, drawField U ω 0⟫ ^ 1 ∂noise (Var 2) = 0
    simpa [integral_neg, neg_eq_self] using (h.symm c).integral_eq
  -- Expand by the binomial theorem. The means factorise, and the odd terms vanish.
  have moment (c n) : MeanLe (noise _) (fun ω => ⟪c, drawField U ω i - drawField U ω 0⟫ ^ n)
      (∑ k ∈ .range (n + 1),
        mean (along U c ^ k) * mean (along U (-c) ^ (n - k)) * n.choose k) := by
    simp only [inner_sub_right, sub_eq_add_neg ⟪_, _⟫, ← inner_neg_left, add_pow]
    --> ⊢ MeanLe (noise (Var 2)) (fun ω => ∑ m ∈ Finset.range (n + 1), ⟪c, drawField U ω i⟫ ^ m * ⟪-c, drawField U ω 0⟫ ^ (n - m) * ↑(n.choose m)) …
    refine .sum fun k _ =>
      ⟨((((moderate_inner ..).pow _).mul ((moderate_inner ..).pow _)).integrable).mul_const _, ?_⟩
    --> k : ℕ;  x✝ : k ∈ Finset.range (n + 1)
    --> ⊢ ∫ (ω : Var 2 → ℝ), ⟪c, drawField U ω i⟫ ^ k * ⟪-c, drawField U ω 0⟫ ^ (n - k) * ↑(n.choose k) ∂noise (Var 2) ≤ …
    rw [integral_mul_const, indep.integral_fun_comp_mul_comp (f := (⟪c, ·⟫ ^ k))
      (g := (⟪-c, ·⟫ ^ (n - k))) (by fun_prop) (by fun_prop) (by fun_prop) (by fun_prop),
      integral_inner_pow, integral_inner_pow]
  --> moment : ∀ (c : Point 2) (n : ℕ), MeanLe (noise (Var 2)) (fun ω => ⟪c, drawField U ω i - drawField U ω 0⟫ ^ n) (∑ k ∈ Finset.range (n + 1), mean (along U c ^ k) * mean (along U (-c) ^ (n - k)) * ↑(n.choose k))
  refine ⟨?_, meanLe_norm_pow_four fun c => (moment c 4).trans ?_⟩
  --> ⊢ MeanLe (noise (Var 2)) (fun ω => ‖drawField U ω i - drawField U ω 0‖ ^ 2) (2 * (2 * m₂))
  · simpa [Finset.sum_range_succ, first, h.second, EuclideanSpace.real_norm_sq_eq, PiLp.inner_apply,
      two_mul] using
      (moment !₂[1, 0] 2).add (moment !₂[0, 1] 2)
  --> c : Point 2
  --> ⊢ ∑ k ∈ Finset.range (4 + 1), mean (along U c ^ k) * mean (along U (-c) ^ (4 - k)) * ↑(Nat.choose 4 k) ≤ ‖c‖ ^ 4 * (2 * m + 6 * m₂ ^ 2)
  · simp [Finset.sum_range_succ, first, h.second, h.fourth, Nat.choose]
    --> ⊢ ‖c‖ ^ 4 * m₄ + ‖c‖ ^ 2 * m₂ * (‖c‖ ^ 2 * m₂) * 6 + ‖c‖ ^ 4 * m₄ ≤ ‖c‖ ^ 4 * (2 * m + 6 * m₂ ^ 2)
    linear_combination 2 * ‖c‖ ^ 4 * le

/-- The chance that `U`, plus a Gaussian vector of variance `v`, is very large. Either a coordinate
of the Gaussian exceeds `A`, or else its length is below `1.5 * A` and `U` does the rest. -/
theorem escape_le (hd : d = 2) {v v₄ A B : ℝ} (gauss : IsIsotropic U' v v₄)
    (linear : ∀ c, along U' c ∈ linearForms _) (hv : 0 < v) (hA : 0 < A) (hB : 0 < B - 1.5 * A) :
    (noise _).real {ω | B < ‖drawField (U' + U) ω 0‖} ≤
      4 * exp (-(A ^ 2 / (2 * v))) + 8 / 3 * m / (B - 1.5 * A) ^ 4 := by
  subst hd
  -- Chernoff's bound serves for the Gaussian, and Markov's for the rest.
  --> U U' : Fin 2 → Poly 2;  linear : ∀ (c : Point 2), along U' c ∈ linearForms (Var 2)
  --> ⊢ (noise (Var 2)).real {ω | B < ‖drawField (U' + U) ω 0‖} ≤ …
  have chernoff (c : Point 2) (hc : ‖c‖ = 1) :
      (noise _).real {ω | A ≤ ⟪c, drawField U' ω 0⟫} ≤ exp (-(A ^ 2 / (2 * v))) := by
    refine (measure_ge_le_exp_mul_mgf A (div_pos hA hv).le ?_).trans_eq ?_ <;>
      simp only [mgf, ← real_inner_smul_left] <;> simp only [inner_drawField, shift_zero]
    --> ⊢ Integrable (fun ω => rexp (draw (along U' ((A / v) • c)) ω)) (noise (Var 2))
    · exact (moderate_exp_draw (linear _)).integrable
    --> ⊢ rexp (-(A / v) * A) * ∫ (x : Var 2 → ℝ), rexp (draw (along U' ((A / v) • c)) x) ∂noise (Var 2) = rexp (-(A ^ 2 / (2 * v)))
    · rw [integral_exp_draw (linear _), ← sq, gauss.second, norm_smul, hc, mul_one, norm_eq_abs,
        sq_abs, ← exp_add]
      --> ⊢ rexp (-(A / v) * A + (A / v) ^ 2 * v / 2) = rexp (-(A ^ 2 / (2 * v)))
      exact congrArg _ (by field)
  --> chernoff : ∀ (c : Point 2), ‖c‖ = 1 → (noise (Var 2)).real {ω | A ≤ ⟪c, drawField U' ω 0⟫} ≤ rexp (-(A ^ 2 / (2 * v)))
  have fourth := meanLe_norm_pow_four (h.meanLe_fourth le · 0)
  --> fourth : MeanLe (noise (Var 2)) (fun x => ‖drawField U x 0‖ ^ 4) (8 / 3 * m)
  have markov := (le_div_iff₀' (pow_pos hB 4)).2
    ((mul_meas_ge_le_integral_of_nonneg (.of_forall fun _ => by positivity) fourth.1 _).trans
      fourth.2)
  --> markov : (noise (Var 2)).real {x | (B - 1.5 * A) ^ 4 ≤ ‖drawField U x 0‖ ^ 4} ≤ 8 / 3 * m / (B - 1.5 * A) ^ 4
  have walls := (measureReal_iUnion_fintype_le _).trans (Finset.sum_le_sum
    fun (k : Fin 2 × Fin 2) _ => chernoff (.single k.1 ((-1) ^ k.2.val)) (by simp))
  --> walls : (noise (Var 2)).real (⋃ b, {ω | A ≤ ⟪EuclideanSpace.single b.1 ((-1) ^ ↑b.2), drawField U' ω 0⟫}) ≤ ∑ i, rexp (-(A ^ 2 / (2 * v)))
  refine (measureReal_mono fun ω large => ?_).trans
    ((measureReal_union_le ..).trans (add_le_add (walls.trans (by simp)) markov))
  --> ω : Var 2 → ℝ;  large : ω ∈ {ω | B < ‖drawField (U' + U) ω 0‖}
  --> ⊢ ω ∈ (⋃ b, {ω | A ≤ ⟪EuclideanSpace.single b.1 ((-1) ^ ↑b.2), drawField U' ω 0⟫}) ∪ {x | (B - 1.5 * A) ^ 4 ≤ ‖drawField U x 0‖ ^ 4}
  refine or_iff_not_imp_left.2 fun small => pow_le_pow_left₀ hB.le ?_ 4
  --> small : ω ∉ ⋃ b, {ω | A ≤ ⟪EuclideanSpace.single b.1 ((-1) ^ ↑b.2), drawField U' ω 0⟫}
  --> ⊢ B - 1.5 * A ≤ ‖drawField U ω 0‖
  have sum : drawField (U' + U) ω 0 = drawField U' ω 0 + drawField U ω 0 := by
    ext
    --> i✝ : Fin 2  ⊢ (drawField (U' + U) ω 0).ofLp i✝ = (drawField U' ω 0 + drawField U ω 0).ofLp i✝
    simp [drawField, drawPoint, draw]
  suffices ‖drawField U' ω 0‖ ≤ 1.5 * A by
    --> this : ‖drawField U' ω 0‖ ≤ 1.5 * A
    linarith [large.out, sum ▸ norm_add_le (drawField U' ω 0) (drawField U ω 0)]
  simp [EuclideanSpace.inner_single_left] at small
  --> small : ((drawField U' ω 0).ofLp 0 < A ∧ -(drawField U' ω 0).ofLp 0 < A) ∧ (drawField U' ω 0).ofLp 1 < A ∧ -(drawField U' ω 0).ofLp 1 < A
  refine le_of_sq_le_sq ?_ (by positivity)
  --> ⊢ ‖drawField U' ω 0‖ ^ 2 ≤ (1.5 * A) ^ 2
  rw [EuclideanSpace.real_norm_sq_eq, Fin.sum_univ_two]
  --> ⊢ (drawField U' ω 0).ofLp 0 ^ 2 + (drawField U' ω 0).ofLp 1 ^ 2 ≤ (1.5 * A) ^ 2
  nlinarith only [small]

end IsIsotropic

end Jellium.Flow

end Flow.Isotropy

section Flow.Bond

/-! # Two symmetries of a bond

The inversion through its middle preserves a bond, and exchanges its ends. If it is long, we can
instead exchange the noise near one end with that near the other. That nearly reverses its nonlinear
part, whose third moments must therefore nearly vanish. -/

open MvPolynomial Jellium.Crystal

namespace Jellium.Flow

variable {d : ℕ} {i j : Site d} {P : Poly d}

/-! ## The inversion -/

/-- Inverts the noise through the point halfway to the site `i`. -/
noncomputable def invert (i : Site d) : Poly d →ₐ[ℝ] Poly d := (shift i).comp (turn (-.id _) (-1))

theorem invert_X_mem (v) : invert i (X v) ∈ linearForms _ := by
  simp [invert, Matrix.one_apply, X_mem_linearForms]

theorem jet_invert (μ : Multiset (Var d)) :
    jet μ (invert i P) = (-1) ^ μ.card * jet (μ.map fun v => (i - v.1, v.2)) P := by
  have h : IsTurn (d := d) 0 (-.id _) (-1) := ⟨neg_bijective, by simp, by simp [Matrix.neg_mulVec]⟩
  induction μ using Multiset.induction generalizing P with
  --> ⊢ (jet 0) ((invert i) P) = (-1) ^ Multiset.card 0 * (jet (Multiset.map (fun v => (i - v.1, v.2)) 0)) P
  | empty => simp [invert, h.mean_turn]
  | cons v μ ih =>
    --> v : Var d
    --> ih : ∀ {P : Poly d}, (jet μ) ((invert i) P) = (-1) ^ μ.card * (jet (Multiset.map (fun v => (i - v.1, v.2)) μ)) P
    --> ⊢ (jet (v ::ₘ μ)) ((invert i) P) = (-1) ^ (v ::ₘ μ).card * (jet (Multiset.map (fun v => (i - v.1, v.2)) (v ::ₘ μ))) P
    have step : pderiv v (invert i P) = -invert i (pderiv (i - v.1, v.2) P) := by
      simp [invert, h.turn_pderiv, Matrix.one_apply, ← pderiv_shift]
    simp [jet_cons, step, ih, pow_succ]

theorem mean_invert (P : Poly d) : mean (invert i P) = mean P := by simpa using jet_invert 0

theorem invert_stretch (r : ℝ) : invert i (stretch r P) = stretch r (invert i P) :=
  ext_jet (by simp [jet_invert, mul_left_comm])

theorem IsCovariant.invert_shift {m : Fin d → Poly d} (h : IsCovariant (-.id _) (-1) m) (k) :
    invert i (shift j (m k)) = -shift (i - j) (m k) := by
  simp [invert, turn_shift, h k, Matrix.one_apply, sub_eq_add_neg]

/-! ## The exchange -/

/-- Exchanging the sites of `A` with those of `j + A` nearly reverses `P - shift j P`, if all but a
small part `Q` of `P` lies in `A`. -/
theorem exists_reversal {A : Set (Site d)} (apart : ∀ i ∈ A, j + i ∉ A) :
    ∃ f : Var d → Var d, f.Injective ∧ ∀ P Q, (∀ μ, jet μ P ≠ jet μ Q → ∀ v ∈ μ, v.1 ∈ A) →
      mean ((P - shift j P + rename f (P - shift j P)) ^ 2) ≤ 16 * mean (Q ^ 2) := by
  classical
  let f (v : Var d) := (if v.1 ∈ A then j + v.1 else if -j + v.1 ∈ A then -j + v.1 else v.1, v.2)
  have hf : f.Involutive := fun v => by
    --> v : Var d  ⊢ f (f v) = v
    by_cases v.1 ∈ A <;> by_cases -j + v.1 ∈ A <;> simp [f, *]
  refine ⟨f, hf.injective, fun P Q inside => ?_⟩
  --> P Q : MvPolynomial (Var d) ℝ
  --> inside : ∀ (μ : Multiset (Var d)), (jet μ) P ≠ (jet μ) Q → ∀ v ∈ μ, v.1 ∈ A
  have near : P - Q ∈ supported ℝ {v | v.1 ∈ A} := mem_supported_of_pderiv fun v ne => by
    --> v : Var d;  ne : (pderiv v) (P - Q) ≠ 0  ⊢ v ∈ {v | v.1 ∈ A}
    obtain ⟨μ, ne⟩ := exists_jet_ne_zero (μ := {v}) ne
    --> μ : Multiset (Var d);  ne : (jet ({v} + μ)) (P - Q) ≠ 0
    exact inside _ (sub_ne_zero.1 (map_sub (jet _) P Q ▸ ne)) v (by simp)
  obtain ⟨R, eq⟩ := (AlgHom.mem_range _).1 (supported_eq_range_rename (R := ℝ) _ ▸ near)
  -- The exchange takes `P - Q` to its translate and back, so only four copies of `Q` remain.
  --> R : MvPolynomial { x // x ∈ {v | v.1 ∈ A} } ℝ;  eq : (rename Subtype.val) R = P - Q
  have there : rename f (P - Q) = shift j (P - Q) := by
    simp [← eq, shift, Function.comp_def, f, fun v : {v : Var d // v.1 ∈ A} => v.2]
  have back : rename f (shift j (P - Q)) = P - Q := by
    rw [← there, rename_rename, hf.comp_self, rename_id_apply]
  rw [show _ + rename f _ = Q - shift j Q + rename f (Q - shift j Q) by
    simp only [map_sub] at there back ⊢; /-> there : (rename f) P - (rename f) Q = (shift j) P - (shift j) Q;  back : (rename f) ((shift j) P) - (rename f) ((shift j) Q) = P - Q  ⊢ P - (shift j) P + ((rename f) P - (rename f) ((shift j) P)) = Q - (shift j) Q + ((rename f) Q - (rename f) ((shift j) Q)) -/ linear_combination there - back]
  --> ⊢ mean ((Q - (shift j) Q + (rename f) (Q - (shift j) Q)) ^ 2) ≤ 16 * mean (Q ^ 2)
  have sum (p q : Poly d) : mean ((p + q) ^ 2) ≤ 2 * (mean (p ^ 2) + mean (q ^ 2)) := by
    rw [← map_add, ← mean_C_mul]
    --> ⊢ mean ((p + q) ^ 2) ≤ mean (C 2 * (p ^ 2 + q ^ 2))
    exact mean_le_mean (by simp [add_sq_le])
  grw [sum, ← map_pow, mean_rename hf.injective, sub_eq_add_neg, sum, neg_sq, ← map_pow, mean_shift]
  --> ⊢ 2 * (2 * (mean (Q ^ 2) + mean (Q ^ 2)) + 2 * (mean (Q ^ 2) + mean (Q ^ 2))) ≤ 16 * mean (Q ^ 2)
  linarith

/-- The cubic term of `1 / r` around `(1, 0)`, with just enough others to make it positive. -/
noncomputable def skewBowl (x y : ℝ) : ℝ :=
  60 - x ^ 3 + 3 / 2 * x * y ^ 2 + (4 * x ^ 4 + y ^ 4) / 10

theorem skewBowl_nonneg (x y : ℝ) : 0 ≤ skewBowl x y := by
  unfold skewBowl
  --> ⊢ 0 ≤ 60 - x ^ 3 + 3 / 2 * x * y ^ 2 + (4 * x ^ 4 + y ^ 4) / 10
  linarith [sq_nonneg (2 * y ^ 2 + 15 * x), sq_nonneg ((4 * x - 15) * (2 * x + 5)),
    sq_nonneg (4 * x - 15)]

/-- At opposite points the cubics cancel. Otherwise we integrate their slope by Simpson's rule. -/
theorem skewBowl_add_le (x y x' y' : ℝ) : skewBowl x y + skewBowl x' y' ≤
    120 + 11 / 10 * (4 * (x ^ 4 + x' ^ 4) + (y ^ 4 + y' ^ 4)) +
      9 / 32 * ((x + x') ^ 2 + (y + y') ^ 2) := by
  have young (a b) := add_nonneg (sq_nonneg (3 * (x + x') + 16 * a ^ 2 - 8 * b ^ 2))
    (sq_nonneg (3 * (y + y') - 16 * a * b))
  --> young : ∀ (a b : ℝ), 0 ≤ (3 * (x + x') + 16 * a ^ 2 - 8 * b ^ 2) ^ 2 + (3 * (y + y') - 16 * a * b) ^ 2
  have convex (a b : ℝ) : (a + -b) ^ 4 ≤ 2 ^ 3 * (a ^ 4 + (-b) ^ 4) := Even.add_pow_le ⟨2, rfl⟩
  unfold skewBowl
  --> ⊢ 60 - x ^ 3 + 3 / 2 * x * y ^ 2 + (4 * x ^ 4 + y ^ 4) / 10 + (60 - x' ^ 3 + 3 / 2 * x' * y' ^ 2 + (4 * x' ^ 4 + y' ^ 4) / 10) ≤ …
  linarith [young x y, young x' y', young ((x - x') / 2) ((y - y') / 2), convex x x', convex y y']

/-- So if a permutation of the noise nearly reverses a vector, that cubic has hardly any mean. -/
theorem meanLe_skewBowl {σ : Type*} {Y : ℕ → MvPolynomial σ ℝ} {f : σ → σ} {m δ : ℝ}
    (hf : f.Injective) (near : ∑ a ∈ .range 2, mean ((Y a + rename f (Y a)) ^ 2) ≤ δ)
    (fourth : ∀ a < 2, mean (Y a ^ 4) ≤ m) (t : ℝ) :
    MeanLe (noise σ) (fun ω => skewBowl (t * draw (Y 0) ω) (t * draw (Y 1) ω))
      (60 + 11 / 2 * t ^ 4 * m + 9 / 64 * t ^ 2 * δ) := by
  let Q := t ^ 4 • ((4 : ℝ) • Y 0 ^ 4 + Y 1 ^ 4)
  let B := C 60 + t ^ 3 • ((3 / 2 : ℝ) • Y 0 * Y 1 ^ 2 - Y 0 ^ 3) + (1 / 10 : ℝ) • Q
  have eq (ω) : skewBowl (t * draw (Y 0) ω) (t * draw (Y 1) ω) = draw B ω := by
    simp [skewBowl, draw, B, Q]
    --> ⊢ 60 - (t * (eval ω) (Y 0)) ^ 3 + 3 / 2 * (t * (eval ω) (Y 0)) * (t * (eval ω) (Y 1)) ^ 2 + (4 * (t * (eval ω) (Y 0)) ^ 4 + (t * (eval ω) (Y 1)) ^ 4) / 10 = 60 + t ^ 3 * (3 / 2 * ((eval ω) (Y 0) * (eval ω) (Y 1) ^ 2) - (eval ω) (Y 0) ^ 3) + (10⁻¹ * (t ^ 4 * (4 * (eval ω) (Y 0) ^ 4)) + 10⁻¹ * (t ^ 4 * (eval ω) (Y 1) ^ 4))
    ring
  have le : mean (B + rename f B) ≤ mean (C 120 + (11 / 10 : ℝ) • (Q + rename f Q) +
      (9 / 32 * t ^ 2) • ∑ a ∈ .range 2, (Y a + rename f (Y a)) ^ 2) := mean_le_mean fun ω => by
    --> ω : σ → ℝ
    --> ⊢ (eval ω) (B + (rename f) B) ≤ (eval ω) (C 120 + (11 / 10) • (Q + (rename f) Q) + (9 / 32 * t ^ 2) • ∑ a ∈ Finset.range 2, (Y a + (rename f) (Y a)) ^ 2)
    grw [map_add, eval_rename, ← draw, ← draw, ← eq, ← eq, skewBowl_add_le]
    --> ⊢ 120 + 11 / 10 * (4 * ((t * draw (Y 0) ω) ^ 4 + (t * draw (Y 0) (ω ∘ f)) ^ 4) + ((t * draw (Y 1) ω) ^ 4 + (t * draw (Y 1) (ω ∘ f)) ^ 4)) + 9 / 32 * ((t * draw (Y 0) ω + t * draw (Y 0) (ω ∘ f)) ^ 2 + (t * draw (Y 1) ω + t * draw (Y 1) (ω ∘ f)) ^ 2) ≤ …
    simp [Q, draw, eval_rename, Finset.sum_range_succ]
    linarith
  simp only [eq]
  --> ⊢ MeanLe (noise σ) (fun ω => draw B ω) (60 + 11 / 2 * t ^ 4 * m + 9 / 64 * t ^ 2 * δ)
  refine ⟨(moderate_draw B).integrable, (integral_draw B).trans_le ?_⟩
  --> ⊢ mean B ≤ 60 + 11 / 2 * t ^ 4 * m + 9 / 64 * t ^ 2 * δ
  simp only [map_add, map_smul, map_sum, mean_rename hf, mean_C, smul_eq_mul, Q] at le
  --> le : mean B + mean B ≤ 120 + 11 / 10 * (t ^ 4 * (4 * mean (Y 0 ^ 4) + mean (Y 1 ^ 4)) + t ^ 4 * (4 * mean (Y 0 ^ 4) + mean (Y 1 ^ 4))) + 9 / 32 * t ^ 2 * ∑ x ∈ Finset.range 2, mean ((Y x + (rename f) (Y x)) ^ 2)
  grw [near, fourth 0 two_pos, fourth 1 one_lt_two] at le
  --> le : mean B + mean B ≤ 120 + 11 / 10 * (t ^ 4 * (4 * m + m) + t ^ 4 * (4 * m + m)) + 9 / 32 * t ^ 2 * δ
  linarith

end Jellium.Flow

end Flow.Bond

/-! # Part 14. Infinitely many inequalities from finitely many

This part has no physics. It is numerical analysis: how a finite computation can show that a
function, or a matrix of functions, is nonnegative on a whole region.
-/

section Flow.Majorant

/-! # Three bounds for checking a polynomial majorant

On a bounded tile, we replace a sum of Gaussians by a parabola in the squared distance. Then only a
polynomial inequality remains, for which we have Bernstein's test. Far away, the leading terms of
the majorant outweigh all others. -/

open Real Finset

namespace Jellium.Flow

/-- The exponential exceeds its tangent by a square times an increasing function. -/
theorem exists_exp_remainder : ∃ g : ℝ → ℝ, Monotone g ∧ ∀ x, exp x = 1 + x + g x * x ^ 2 := by
  have int {f : ℝ → ℝ} (hf : Continuous f) := hf.intervalIntegrable (μ := MeasureTheory.volume) 0 1
  --> int : ∀ {f : ℝ → ℝ}, Continuous f → IntervalIntegrable f volume 0 1
  refine ⟨fun x => ∫ t in 0..1, t * exp ((1 - t) * x), fun x y le => ?_, fun x => ?_⟩
  --> x y : ℝ;  le : x ≤ y
  --> ⊢ (fun x => ∫ (t : ℝ) in 0..1, t * rexp ((1 - t) * x)) x ≤ (fun x => ∫ (t : ℝ) in 0..1, t * rexp ((1 - t) * x)) y
  · exact intervalIntegral.integral_mono_on zero_le_one (int (by fun_prop)) (int (by fun_prop))
      fun t ⟨_, _⟩ => by gcongr
  --> x : ℝ  ⊢ rexp x = 1 + x + (fun x => ∫ (t : ℝ) in 0..1, t * rexp ((1 - t) * x)) x * x ^ 2
  have primitive (t) :
      HasDerivAt (fun t => (-1 - t * x) * exp ((1 - t) * x)) (t * exp ((1 - t) * x) * x ^ 2) t :=
    (((hasDerivAt_mul_const x).const_sub _).fun_mul
      (((hasDerivAt_id' t).const_sub 1).mul_const x).exp).congr_deriv (by ring)
  rw [← intervalIntegral.integral_mul_const,
    intervalIntegral.integral_eq_sub_of_hasDerivAt (fun t _ => primitive t) (int (by fun_prop))]
  --> ⊢ rexp x = 1 + x + ((-1 - 1 * x) * rexp ((1 - 1) * x) - (-1 - 0 * x) * rexp ((1 - 0) * x))
  simp [← add_assoc]

/-- A sum of decaying exponentials stays below a parabola that touches it, from the point `low`
where they cross. -/
theorem sum_exp_le_parabola {N : ℕ} {w low mid t : ℝ} {τ : ℕ → ℝ} (hw : 0 ≤ w) (hτ : ∀ j, 0 ≤ τ j)
    (ne : mid - low ≠ 0) (le : low ≤ t) :
    letI c t (k : ℕ) := w * ∑ j ∈ range N, exp (-(τ j * t)) * τ j ^ k
    c t 0 - c mid 0 - c mid 1 * (mid - t) ≤
      (c low 0 - c mid 0 - c mid 1 * (mid - low)) / (mid - low) ^ 2 * (mid - t) ^ 2 := by
  obtain ⟨g, mono, eq⟩ := exists_exp_remainder
  --> g : ℝ → ℝ;  mono : Monotone g;  eq : ∀ (x : ℝ), rexp x = 1 + x + g x * x ^ 2
  simp only [mul_sum, sum_mul, ← sum_sub_distrib, sum_div]
  --> ⊢ ∑ x ∈ range N, (w * (rexp (-(τ x * t)) * τ x ^ 0) - w * (rexp (-(τ x * mid)) * τ x ^ 0) - w * (rexp (-(τ x * mid)) * τ x ^ 1) * (mid - t)) ≤ ∑ i ∈ range N, (w * (rexp (-(τ i * low)) * τ i ^ 0) - w * (rexp (-(τ i * mid)) * τ i ^ 0) - w * (rexp (-(τ i * mid)) * τ i ^ 1) * (mid - low)) / (mid - low) ^ 2 * (mid - t) ^ 2
  refine sum_le_sum fun j _ => ?_
  --> j : ℕ;  x✝ : j ∈ range N
  --> ⊢ w * (rexp (-(τ j * t)) * τ j ^ 0) - w * (rexp (-(τ j * mid)) * τ j ^ 0) - w * (rexp (-(τ j * mid)) * τ j ^ 1) * (mid - t) ≤ (w * (rexp (-(τ j * low)) * τ j ^ 0) - w * (rexp (-(τ j * mid)) * τ j ^ 0) - w * (rexp (-(τ j * mid)) * τ j ^ 1) * (mid - low)) / (mid - low) ^ 2 * (mid - t) ^ 2
  have split (t) : exp (-(τ j * t)) = exp (-(τ j * mid)) * exp (τ j * (mid - t)) := by
    rw [← exp_add]
    --> ⊢ rexp (-(τ j * t)) = rexp (-(τ j * mid) + τ j * (mid - t))
    ring_nf
  rw [split t, split low, eq (τ j * _), eq (τ j * _)]
  --> ⊢ w * (rexp (-(τ j * mid)) * (1 + τ j * (mid - t) + g (τ j * (mid - t)) * (τ j * (mid - t)) ^ 2) * τ j ^ 0) - w * (rexp (-(τ j * mid)) * τ j ^ 0) - … ≤ (w * (rexp (-(τ j * mid)) * (1 + τ j * (mid - low) + g (τ j * (mid - low)) * (τ j * (mid - low)) ^ 2) * τ j ^ 0) - w * (rexp (-(τ j * mid)) * τ j ^ 0) - …) / (mid - low) ^ 2 * (mid - t) ^ 2
  grw [mono (mul_le_mul_of_nonneg_left (sub_le_sub_left le mid) (hτ j))]
  --> ⊢ w * (rexp (-(τ j * mid)) * (1 + τ j * (mid - t) + g (τ j * (mid - low)) * (τ j * (mid - t)) ^ 2) * τ j ^ 0) - w * (rexp (-(τ j * mid)) * τ j ^ 0) - … ≤ …
  exact le_of_eq (by field)

variable {d N N' : ℕ} {c : ℕ → ℕ → ℝ} {a b x y : ℝ}

/-- The coefficient of `u ^ (d - i) * v ^ i` in `(u * a + v * b) ^ m * (u + v) ^ (d - m)`. -/
noncomputable def bernsteinWeight (d : ℕ) (a b : ℝ) (i m : ℕ) : ℝ :=
  ∑ j ∈ range (min (min i m) (d - max i m) + 1),
    letI k := min i m - j
    m.choose k * (d - m).choose (i - k) * (a ^ (m - k) * b ^ k)

/-- A polynomial is nonnegative on an interval if its Bernstein coefficients are. -/
theorem nonneg_of_bernstein {p : ℕ → ℝ} (hx : x ∈ Set.Icc a b)
    (h : ∀ i < d + 1, 0 ≤ ∑ m ∈ range (d + 1), bernsteinWeight d a b i m * p m) :
    0 ≤ ∑ m ∈ range (d + 1), x ^ m * p m := by
  obtain ⟨u, v, hu, hv, one, rfl⟩ := Icc_subset_segment hx
  --> u v : ℝ;  hu : 0 ≤ u;  hv : 0 ≤ v;  one : u + v = 1;  hx : u • a + v • b ∈ Set.Icc a b
  --> ⊢ 0 ≤ ∑ m ∈ range (d + 1), (u • a + v • b) ^ m * p m
  refine (sum_nonneg fun i hi => mul_nonneg (a := u ^ (d - i) * v ^ i) (by positivity)
    (h i (mem_range.1 hi))).trans_eq ?_
  --> ⊢ ∑ i ∈ range (d + 1), u ^ (d - i) * v ^ i * ∑ m ∈ range (d + 1), bernsteinWeight d a b i m * p m = …
  simp only [mul_sum]
  --> ⊢ ∑ x ∈ range (d + 1), ∑ i ∈ range (d + 1), u ^ (d - x) * v ^ x * (bernsteinWeight d a b x i * p i) = …
  refine sum_comm.trans (sum_congr rfl fun m hm => .symm ?_)
  --> m : ℕ;  hm : m ∈ range (d + 1)
  --> ⊢ (u • a + v • b) ^ m * p m = ∑ x ∈ range (d + 1), u ^ (d - x) * v ^ x * (bernsteinWeight d a b x m * p m)
  trans (v * b + u * a) ^ m * (v + u) ^ (d - m) * p m
  --> ⊢ (u • a + v • b) ^ m * p m = (v * b + u * a) ^ m * (v + u) ^ (d - m) * p m
  · simp [add_comm, one]
  --> ⊢ (v * b + u * a) ^ m * (v + u) ^ (d - m) * p m = …
  rw [add_pow, add_pow, sum_mul_sum]
  --> ⊢ (∑ i ∈ range (m + 1), ∑ j ∈ range (d - m + 1), (v * b) ^ i * (u * a) ^ (m - i) * ↑(m.choose i) * (v ^ j * u ^ (d - m - j) * ↑((d - m).choose j))) * p m = …
  simp only [bernsteinWeight, sum_mul, mul_sum, sum_sigma']
  refine sum_nbij' (fun ⟨k, l⟩ => ⟨k + l, min (k + l) m - k⟩)
    (fun ⟨i, j⟩ => ⟨min i m - j, i - (min i m - j)⟩) (by grind) (by grind) (by grind) (by grind)
    fun ⟨k, l⟩ mem => ?_
  --> x✝ : (_ : ℕ) × ℕ;  k l : ℕ;  mem : ⟨k, l⟩ ∈ (range (m + 1)).sigma fun a => range (d - m + 1)
  --> ⊢ (long)
  simp only [mem_sigma, mem_range] at mem hm ⊢
  --> mem : k < m + 1 ∧ l < d - m + 1;  hm : m < d + 1
  --> ⊢ (v * b) ^ k * (u * a) ^ (m - k) * ↑(m.choose k) * (v ^ l * u ^ (d - m - l) * ↑((d - m).choose l)) * p m = u ^ (d - (k + l)) * v ^ (k + l) * (↑(m.choose (min (k + l) m - (min (k + l) m - k))) * ↑((d - m).choose (k + l - (min (k + l) m - (min (k + l) m - k)))) * (a ^ (m - (min (k + l) m - (min (k + l) m - k))) * b ^ (min (k + l) m - (min (k + l) m - k))) * p m)
  rw [Nat.sub_sub_self (by omega), Nat.add_sub_cancel_left,
    show d - (k + l) = m - k + (d - m - l) by omega]
  --> ⊢ … = u ^ (m - k + (d - m - l)) * v ^ (k + l) * (↑(m.choose k) * ↑((d - m).choose l) * (a ^ (m - k) * b ^ k) * p m)
  ring

/-- The polynomial with the coefficients `c`, of a total degree below `N`. -/
noncomputable def polyAt (N : ℕ) (c : ℕ → ℕ → ℝ) (x y : ℝ) : ℝ :=
  ∑ m ∈ range N, ∑ n ∈ range (N - m), c m n * (x ^ m * y ^ n)

theorem polyAt_eq_of_le (le : N ≤ N') (zero : ∀ m n, N ≤ m + n → c m n = 0) :
    polyAt N' c x y = polyAt N c x y := by
  simp only [polyAt, sum_sigma']
  --> ⊢ ∑ x_1 ∈ (range N').sigma fun a => range (N' - a), c x_1.fst x_1.snd * (x ^ x_1.fst * y ^ x_1.snd) = ∑ x_1 ∈ (range N).sigma fun a => range (N - a), c x_1.fst x_1.snd * (x ^ x_1.fst * y ^ x_1.snd)
  exact .symm <| sum_subset (by grind) fun _ _ _ => by rw [zero _ _ (by grind), zero_mul]

/-- If a high power outweighs a polynomial on the edge of a square, then it does so outside. -/
theorem le_polyAt_add {top K H s : ℝ} (le : N ≤ d) (hH : 0 < H) (hs : 1 ≤ s)
    (near : max |x| |y| ≤ H * s)
    (edge : |top| + ∑ m ∈ range N, ∑ n ∈ range (N - m), |c m n| * H ^ (m + n) ≤ K) :
    top ≤ polyAt N c x y + K * s ^ d := by
  grw [← edge, add_mul, add_left_comm]
  --> ⊢ top ≤ |top| * s ^ d + (polyAt N c x y + (∑ m ∈ range N, ∑ n ∈ range (N - m), |c m n| * H ^ (m + n)) * s ^ d)
  simp only [polyAt, sum_mul, ← sum_add_distrib]
  --> ⊢ top ≤ |top| * s ^ d + ∑ x_1 ∈ range N, ∑ x_2 ∈ range (N - x_1), (c x_1 x_2 * (x ^ x_1 * y ^ x_2) + |c x_1 x_2| * H ^ (x_1 + x_2) * s ^ d)
  refine le_add_of_le_of_nonneg (by grw [← hs, one_pow, mul_one, ← le_abs_self]) <|
    sum_nonneg fun m _ => sum_nonneg fun n _ => neg_le_iff_add_nonneg'.1 ((neg_le_abs _).trans ?_)
  --> m : ℕ;  x✝¹ : m ∈ range N;  n : ℕ;  x✝ : n ∈ range (N - m)
  --> ⊢ |c m n * (x ^ m * y ^ n)| ≤ |c m n| * H ^ (m + n) * s ^ d
  obtain ⟨hx, hy⟩ := max_le_iff.1 near
  --> hx : |x| ≤ H * s;  hy : |y| ≤ H * s
  grw [abs_mul, abs_mul, abs_pow, abs_pow, hx, hy, ← pow_add, mul_pow, mul_assoc,
    pow_le_pow_right₀ hs (show m + n ≤ d by grind only [mem_range])]

/-- Two independent linear functions can't both be small. -/
theorem le_max_abs_linear (a b c d x y : ℝ) : |a * d - b * c| / max (|a| + |c|) (|b| + |d|) *
    max |x| |y| ≤ max |a * x + b * y| |c * x + d * y| := by
  have bound (p q u v : ℝ) : |q * u - p * v| ≤ max |u| |v| * (|p| + |q|) := by
    grw [abs_sub, abs_mul, abs_mul]
    --> ⊢ |q| * |u| + |p| * |v| ≤ max |u| |v| * (|p| + |q|)
    nlinarith [le_max_left |u| |v|, le_max_right |u| |v|, abs_nonneg p, abs_nonneg q]
  refine (div_mul_eq_mul_div ..).trans_le (div_le_of_le_mul₀ (by positivity) (by positivity) ?_)
  --> ⊢ |a * d - b * c| * max |x| |y| ≤ max |a * x + b * y| |c * x + d * y| * max (|a| + |c|) (|b| + |d|)
  rw [mul_max_of_nonneg _ _ (abs_nonneg _), mul_max_of_nonneg _ _ (by positivity), max_comm]
  --> ⊢ max (|a * d - b * c| * |y|) (|a * d - b * c| * |x|) ≤ max (max |a * x + b * y| |c * x + d * y| * (|a| + |c|)) (max |a * x + b * y| |c * x + d * y| * (|b| + |d|))
  grw [← bound, ← bound, ← abs_mul, ← abs_mul, abs_sub_comm (c * _)]
  --> ⊢ max |(a * d - b * c) * y| |(a * d - b * c) * x| ≤ max |a * (c * x + d * y) - c * (a * x + b * y)| |d * (a * x + b * y) - b * (c * x + d * y)|
  exact le_of_eq (by ring_nf)

end Jellium.Flow

end Flow.Majorant

/-! # Part 15. Means of large polynomials

A good flow has too many of Wick's diagrams to add them all up. So we list only the monomials that
occur, bound their many small terms in blocks, and let each diagram of a fourth moment choose its
cheapest order.
-/

section Flow.Dictionary

/-! # Dictionaries of monomials

A certificate stores a sparse polynomial as a table of jets, so it must number monomials. It does so
with an automaton that reads their variables in any order. A few local conditions show that each
state stands for exactly one monomial. Sums over monomials then become loops over numbers.

For example, the dictionary of `x² y` lists `1, x, y, x², x y, x² y`. Its *level* `l` holds those
that can take `l` more variables, so level 2 is the first three. -/

open Finset

namespace Jellium.Flow

variable {σ τ : Type*} {count : ℕ → ℕ} {k l n : ℕ}

/-- A loop may skip terms that vanish. -/
theorem ite_eq_of_ne_zero {c : Prop} [Decidable c] {a b : ℝ} (guard : b ≠ 0 → c) (eq : c → a = b) :
    (if c then a else 0) = b := by grind

theorem ite_mul_eq {c : Prop} [Decidable c] {w a b : ℝ} (guard : b ≠ 0 → c) (eq : c → a = b) :
    (if c then w * a else 0) = w * b := by grind

/-- It may also be shared out by the remainders of its index. -/
theorem sum_range_strides {M : Type*} [AddCommMonoid M] (m : ℕ) (f : ℕ → M) : ∑ a ∈ range (m + 1),
    ∑ j ∈ range ((n + m - a) / (m + 1)), f ((m + 1) * j + a) = ∑ x ∈ range n, f x := by
  have mem (a j) : j < (n + m - a) / (m + 1) ↔ (m + 1) * j + a < n := by
    rw [Nat.lt_div_iff_mul_lt m.add_one_pos, mul_comm]
    --> ⊢ (m + 1) * j < n + m - a - (m + 1 - 1) ↔ (m + 1) * j + a < n
    omega
  rw [sum_sigma']
  --> ⊢ ∑ x ∈ (range (m + 1)).sigma fun a => range ((n + m - a) / (m + 1)), f ((m + 1) * x.snd + x.fst) = ∑ x ∈ range n, f x
  refine sum_nbij' (fun x => (m + 1) * x.2 + x.1) (fun x => ⟨x % (m + 1), x / (m + 1)⟩) ?_ ?_ ?_ ?_
    fun _ _ => rfl <;>
  simp +contextual [mem, Nat.div_add_mod, Nat.mul_add_div, Nat.mod_lt, Sigma.ext_iff,
    -Order.lt_add_one_iff]

/-- `find` numbers `count 0` monomials, each after its divisors. Dividing by a variable leads from
the first `count l` to the first `count (l + 1)`, so those hold all derivatives of that order. -/
structure IsDictionary (find : Multiset σ → ℕ) (count : ℕ → ℕ) : Prop where
  inj {μ ν} : find μ < count 0 → find ν = find μ → ν = μ
  surj : ∀ k < count 0, ∃ μ, find μ = k
  mono : Monotone find
  anti : Antitone count
  level {v μ l} : find (v ::ₘ μ) < count l → find μ < count (l + 1)

/-- The polynomial with the given jets, if only finitely many of them are nonzero. -/
noncomputable def ofJets (f : Multiset σ → ℝ) : MvPolynomial σ ℝ :=
  Classical.epsilon fun p => ∀ μ, jet μ p = f μ

namespace IsDictionary

variable {find : Multiset σ → ℕ} {μ ν : Multiset σ} {p : MvPolynomial σ ℝ}
  (h : IsDictionary find count)
include h

theorem comp {e : τ → σ} (he : e.Bijective) : IsDictionary (fun μ => find (μ.map e)) count :=
  ⟨fun lt eq => Multiset.map_injective he.1 (h.inj lt eq),
    fun k lt => (Multiset.map_surjective_of_surjective he.2).exists.1 (h.surj k lt),
    h.mono.comp (Multiset.map_mono e), h.anti, fun lt => h.level (Multiset.map_cons e .. ▸ lt)⟩

theorem found (lt : n < count l) : n < count 0 := lt.trans_le (h.anti l.zero_le)

theorem left (lt : find (μ + ν) < n) : find μ < n := (h.mono le_self_add).trans_lt lt

theorem right (lt : find (μ + ν) < n) : find ν < n := (h.mono le_add_self).trans_lt lt

/-- A loop over one level is a sum over its monomials. -/
theorem exists_level (l : ℕ) : ∃ S : Finset (Multiset σ), (∀ μ, μ ∈ S ↔ find μ < count l) ∧
    ∀ g : ℕ → ℝ, ∑ k ∈ range (count l), g k = ∑ μ ∈ S, g (find μ) := by
  have inj : Set.InjOn find (find ⁻¹' .Iio (count l)) := fun _ _ _ lt => h.inj (h.found (l := l) lt)
  obtain ⟨S, hS⟩ := ((Set.finite_Iio _).preimage inj).exists_finset
  --> S : Finset (Multiset σ);  hS : ∀ (a : Multiset σ), a ∈ S ↔ a ∈ find ⁻¹' Set.Iio (count l)
  exact ⟨S, hS, fun g => .symm <| sum_nbij find (by simp [hS])
    (fun _ _ μ mem => h.inj (h.found ((hS μ).1 mem)))
    (fun k mem => (h.surj k (h.found (mem_range.1 mem))).imp (by grind)) fun _ _ => rfl⟩

theorem within {S : Finset (Multiset σ)} (hS : ∀ μ, μ ∈ S ↔ find μ < n)
    (hp : ∀ μ, jet μ p ≠ 0 → find μ < n) : Within S p :=
  fun μ ne => (exists_jet_ne_zero ne).elim fun _ ne => (hS μ).2 (h.left (hp _ ne))

theorem jet_ofJets {f : Multiset σ → ℝ} (hf : ∀ μ, f μ ≠ 0 → find μ < count 0) (μ : Multiset σ) :
    jet μ (ofJets f) = f μ := by
  obtain ⟨S, hS, -⟩ := h.exists_level 0
  --> S : Finset (Multiset σ);  hS : ∀ (μ : Multiset σ), μ ∈ S ↔ find μ < count 0
  exact Classical.epsilon_spec (exists_jet fun ν ne => (hS ν).2 (hf ν ne)) μ

end IsDictionary

/-! ## Automata -/

/-- The state that an automaton reaches by reading a monomial's variables, each less `t`. -/
noncomputable def readWord (step : ℕ → ℕ → ℕ) (t : ℕ) (μ : Multiset ℕ) : ℕ :=
  μ.toList.foldr (fun v k => step k (v - t)) 0

@[simp] theorem readWord_zero (step t) : readWord step t 0 = 0 := by simp [readWord]

/-- The monomial that a state spells, if it is its `parent` times its `last` letter. -/
def spelt (parent last : ℕ → ℕ) (t k : ℕ) : Multiset ℕ :=
  if k ≤ parent k then 0 else (last k + t) ::ₘ spelt parent last t (parent k)

@[simp] theorem spelt_zero (parent last t) : spelt parent last t 0 = 0 := by
  rw [spelt, ite_eq_left (Nat.zero_le _)]

/-- The steps commute, and agree with the spelling. The state `count 0` stands for failure. -/
structure IsAutomaton (step : ℕ → ℕ → ℕ) (count parent last : ℕ → ℕ) : Prop where
  anti : Antitone count
  le (k v) : step k v ≤ count 0
  tree : ∀ k < count 0, k ≠ 0 → step (parent k) (last k) = k
  edge {k v} : step k v < count 0 → 2 ≤ v ∧ k < step k v ∧
    (parent (step k v) = k ∧ last (step k v) = v ∨
      k ≠ 0 ∧ parent (step k v) = step (parent k) v ∧ last (step k v) = last k)
  level {k v l} : step k v < count l → k < count (l + 1)
  comm {k v w} : step (step k v) w < count 0 → step (step k w) v = step (step k v) w

namespace IsAutomaton

variable {step : ℕ → ℕ → ℕ} {parent last : ℕ → ℕ} {t v : ℕ} {μ : Multiset ℕ}
  (h : IsAutomaton step count parent last)
include h

/-- The automaton may read the variables in any order. -/
theorem read_cons : readWord step t (v ::ₘ μ) = step (readWord step t μ) (v - t) := by
  have : LeftCommutative fun v k => step k (v - t) := ⟨fun v w k => by
    --> w k : ℕ  ⊢ step (step k (w - t)) (v - t) = step (step k (v - t)) (w - t)
    have := @h.comm k (v - t) (w - t)
    --> this : step (step k (v - t)) (w - t) < count 0 → step (step k (w - t)) (v - t) = step (step k (v - t)) (w - t)
    have := @h.comm k (w - t) (v - t)
    --> this : step (step k (w - t)) (v - t) < count 0 → step (step k (v - t)) (w - t) = step (step k (w - t)) (v - t)
    have := h.le (step k (v - t)) (w - t)
    --> this : step (step k (v - t)) (w - t) ≤ count 0
    have := h.le (step k (w - t)) (v - t)
    --> this : step (step k (w - t)) (v - t) ≤ count 0
    omega⟩
  simp [readWord, ← Multiset.coe_foldr]

theorem read_le : readWord step t μ ≤ count 0 := by
  cases μ using Multiset.induction <;> simp [h.read_cons, h.le]

theorem parent_lt (lt : k < count 0) (ne : k ≠ 0) : parent k < k ∧ 2 ≤ last k := by
  grind [h.tree k lt ne, h.edge ((h.tree k lt ne).trans_lt lt)]

theorem spelt_eq (lt : k < count 0) (ne : k ≠ 0) :
    spelt parent last t k = (last k + t) ::ₘ spelt parent last t (parent k) := by
  rw [spelt, ite_eq_right (h.parent_lt lt ne).1.not_ge]

/-- Induction along the spelling, which is how a certificate computes with a monomial's number. -/
theorem induction {motive : ∀ k < count 0, Prop} (zero : ∀ pos, motive 0 pos)
    (cons : ∀ k lt, k ≠ 0 → ∀ older : parent k < k, motive _ (older.trans lt) → motive k lt) (k : ℕ)
    (lt : k < count 0) : motive k lt := by
  induction k using Nat.strong_induction_on with | _ k ih
  --> ih : ∀ m < k, ∀ (lt : m < count 0), motive m lt
  obtain rfl | ne := eq_or_ne k 0
  --> ih : ∀ m < 0, ∀ (lt : m < count 0), motive m lt;  lt : 0 < count 0  ⊢ motive 0 lt
  exacts [zero lt, cons k lt ne (h.parent_lt lt ne).1 (ih _ (h.parent_lt lt ne).1 _)]

/-- Reading a state's spelling leads back to it. -/
theorem read_spelt (lt : k < count 0) : readWord step t (spelt parent last t k) = k := by
  induction k, lt using h.induction with
  --> pos✝ : 0 < count 0  ⊢ readWord step t (spelt parent last t 0) = 0
  | zero => simp
  --> ne : k ≠ 0;  older✝ : parent k < k;  ih : readWord step t (spelt parent last t (parent k)) = parent k
  | cons k lt ne _ ih => simp [h.spelt_eq lt ne, h.read_cons, ih, h.tree k lt ne]

/-- A step adds its letter to the spelling. -/
theorem spelt_step (lt : step k v < count 0) :
    spelt parent last t (step k v) = (v + t) ::ₘ spelt parent last t k := by
  induction k using Nat.strong_induction_on with | _ k ih
  --> ih : ∀ m < k, step m v < count 0 → spelt parent last t (step m v) = (v + t) ::ₘ spelt parent last t m
  obtain ⟨-, later, cases⟩ := h.edge lt
  --> later : k < step k v
  --> cases : parent (step k v) = k ∧ last (step k v) = v ∨ k ≠ 0 ∧ parent (step k v) = step (parent k) v ∧ last (step k v) = last k
  have older := (h.parent_lt lt later.ne_bot).1.trans lt
  --> older : parent (step k v) < count 0
  obtain ⟨hp, hl⟩ | ⟨ne, hp, hl⟩ := cases <;> rw [h.spelt_eq lt later.ne_bot, hp, hl]
  --> ne : k ≠ 0;  hp : parent (step k v) = step (parent k) v;  hl : last (step k v) = last k
  --> ⊢ (last k + t) ::ₘ spelt parent last t (step (parent k) v) = (v + t) ::ₘ spelt parent last t k
  rw [ih _ (h.parent_lt (later.trans lt) ne).1 (hp ▸ older), h.spelt_eq (later.trans lt) ne,
    Multiset.cons_swap]

/-- A monomial that is found is the spelling of its state. -/
theorem spelt_read (lt : readWord step t μ < count 0) :
    spelt parent last t (readWord step t μ) = μ := by
  induction μ using Multiset.induction with
  --> lt : readWord step t 0 < count 0  ⊢ spelt parent last t (readWord step t 0) = 0
  | empty => simp
  | cons v μ ih =>
    --> v : ℕ;  ih : readWord step t μ < count 0 → spelt parent last t (readWord step t μ) = μ
    --> lt : readWord step t (v ::ₘ μ) < count 0  ⊢ spelt parent last t (readWord step t (v ::ₘ μ)) = v ::ₘ μ
    rw [h.read_cons] at lt ⊢
    --> lt : step (readWord step t μ) (v - t) < count 0
    --> ⊢ spelt parent last t (step (readWord step t μ) (v - t)) = v ::ₘ μ
    obtain ⟨_, later, -⟩ := h.edge lt
    --> left✝ : 2 ≤ v - t;  later : readWord step t μ < step (readWord step t μ) (v - t)
    rw [h.spelt_step lt, ih (later.trans lt), Nat.sub_add_cancel (by omega)]

/-- **An automaton is a dictionary.** -/
theorem isDictionary (t : ℕ) : IsDictionary (readWord step t) count where
  inj lt eq := by rw [← h.spelt_read (eq.trans_lt lt), eq, h.spelt_read lt]
  surj _ lt := ⟨_, h.read_spelt lt⟩
  mono := (monotone_iff_forall_covBy _).2 fun μ _ covers => by
    --> ⊢ readWord step t μ ≤ readWord step t x✝
    obtain ⟨v, rfl⟩ := Multiset.covBy_iff.1 covers
    --> v : ℕ;  covers : μ ⋖ v ::ₘ μ  ⊢ readWord step t μ ≤ readWord step t (v ::ₘ μ)
    rw [h.read_cons]
    --> ⊢ readWord step t μ ≤ step (readWord step t μ) (v - t)
    exact le_of_not_gt fun lt => (h.edge (lt.trans_le h.read_le)).2.1.not_gt lt
  anti := h.anti
  level lt := h.level (h.read_cons ▸ lt)

end IsAutomaton

end Jellium.Flow

end Flow.Dictionary

section Flow.Tilt

/-! # Taylor's expansion of a tilt

Tilting a polynomial along two directions gives a polynomial in the two amounts. Its coefficients
are directional derivatives, and those of a product follow by Cauchy's rule. -/

open MvPolynomial Finset
open scoped Nat

namespace Jellium.Flow

variable {σ : Type*} (e e' : σ → ℝ) {p q : MvPolynomial σ ℝ} {m n : ℕ}

theorem jet_dirDeriv (μ : Multiset σ) : jet μ (dirDeriv e p) = ∑ᶠ v, e v * jet (v ::ₘ μ) p := by
  rw [dirDeriv_eq_sum e (s := p.vars),
    finsum_eq_sum_of_support_subset (s := p.vars) _ (Function.support_subset_iff'.2 _)] <;>
  simp +contextual [pderiv_eq_zero_of_notMem_vars, jet_cons]

/-- The tilt by `t • e`, as a polynomial in `t`. -/
noncomputable def tiltSeries : MvPolynomial σ ℝ →ₐ[ℝ] Polynomial (MvPolynomial σ ℝ) :=
  aeval fun v => .C (X v) + .C (C (e v)) * .X

@[simp]
theorem tiltSeries_X (v : σ) : tiltSeries e (X v) = .C (X v) + .C (C (e v)) * .X := aeval_X ..

/-- The coefficient of `t ^ n` in that tilt. -/
noncomputable def tiltCoeff (n : ℕ) : MvPolynomial σ ℝ →ₗ[ℝ] MvPolynomial σ ℝ where
  toFun p := (tiltSeries e p).coeff n
  map_add' := by simp
  map_smul' := by simp

theorem tiltCoeff_apply : tiltCoeff e n p = (tiltSeries e p).coeff n := rfl

@[simp] theorem tiltCoeff_zero : tiltCoeff e 0 p = p := by
  induction p using MvPolynomial.induction_on <;> simp_all [tiltCoeff_apply]

/-- Each coefficient is a derivative of the one before. -/
theorem tiltCoeff_succ : (n + 1 : ℝ) • tiltCoeff e (n + 1) p = dirDeriv e (tiltCoeff e n p) := by
  induction p using MvPolynomial.induction_on generalizing n with
  --> c : ℝ  ⊢ (↑n + 1) • (tiltCoeff e (n + 1)) (C c) = (dirDeriv e) ((tiltCoeff e n) (C c))
  | C c => cases n <;> simp [tiltCoeff_apply]
  --> q : MvPolynomial σ ℝ
  --> hp : ∀ {n : ℕ}, (↑n + 1) • (tiltCoeff e (n + 1)) p = (dirDeriv e) ((tiltCoeff e n) p)
  --> hq : ∀ {n : ℕ}, (↑n + 1) • (tiltCoeff e (n + 1)) q = (dirDeriv e) ((tiltCoeff e n) q)
  --> ⊢ (↑n + 1) • (tiltCoeff e (n + 1)) (p + q) = (dirDeriv e) ((tiltCoeff e n) (p + q))
  | add p q hp hq => simp [hp, hq]
  | mul_X p v ih =>
    --> v : σ;  ih : ∀ {n : ℕ}, (↑n + 1) • (tiltCoeff e (n + 1)) p = (dirDeriv e) ((tiltCoeff e n) p)
    --> ⊢ (↑n + 1) • (tiltCoeff e (n + 1)) (p * X v) = (dirDeriv e) ((tiltCoeff e n) (p * X v))
    have step (n) : tiltCoeff e (n + 1) (p * X v) =
        tiltCoeff e (n + 1) p * X v + tiltCoeff e n p * C (e v) := by
      simp [tiltCoeff_apply, mul_add, ← mul_assoc]
    cases n
    --> ⊢ (↑0 + 1) • (tiltCoeff e (0 + 1)) (p * X v) = (dirDeriv e) ((tiltCoeff e 0) (p * X v))
    · have first : tiltCoeff e 1 p = dirDeriv e p := by simpa using @ih 0
      simp [step, first, mul_comm, add_comm]
    --> ⊢ (↑(n✝ + 1) + 1) • (tiltCoeff e (n✝ + 1 + 1)) (p * X v) = (dirDeriv e) ((tiltCoeff e (n✝ + 1)) (p * X v))
    · simp only [step, map_add, Derivation.leibniz, derivation_C, dirDeriv_X, ← ih, smul_eq_C_mul,
        smul_eq_mul, Nat.cast_succ, map_one]
      --> ⊢ (C ↑n✝ + 1 + 1) * ((tiltCoeff e (n✝ + 1 + 1)) p * X v + (tiltCoeff e (n✝ + 1)) p * C (e v)) = (tiltCoeff e (n✝ + 1)) p * C (e v) + X v * ((C ↑n✝ + 1 + 1) * (tiltCoeff e (n✝ + 1 + 1)) p) + ((tiltCoeff e n✝) p * 0 + C (e v) * ((C ↑n✝ + 1) * (tiltCoeff e (n✝ + 1)) p))
      ring

/-- Cauchy's rule. -/
theorem tiltCoeff_mul :
    tiltCoeff e n (p * q) = ∑ k ∈ range (n + 1), tiltCoeff e k p * tiltCoeff e (n - k) q := by
  simp only [tiltCoeff_apply, map_mul, Polynomial.coeff_mul,
    Nat.sum_antidiagonal_eq_sum_range_succ_mk]

/-- Taylor's formula, in one direction. -/
theorem tilt_smul (h : ∀ k > n, tiltCoeff e k p = 0) (t : ℝ) :
    tilt (t • e) p = ∑ k ∈ range (n + 1), t ^ k • tiltCoeff e k p := by
  have value (q) : tilt (t • e) q = (tiltSeries e q).eval (C t) := by
    induction q using MvPolynomial.induction_on <;> simp_all [tilt, mul_comm t]
  rw [value, (tiltSeries e p).eval_eq_sum_range'
    (Nat.lt_succ_of_le (Polynomial.natDegree_le_iff_coeff_eq_zero.2 h))]
  --> ⊢ ∑ i ∈ range n.succ, ((tiltSeries e) p).coeff i * C t ^ i = ∑ k ∈ range (n + 1), t ^ k • (tiltCoeff e k) p
  simp [tiltCoeff_apply, smul_eq_C_mul, mul_comm]

/-- The coefficient of `t ^ k * t' ^ l` in the tilt by `t • e + t' • e'`. -/
noncomputable def tiltTerm (k l : ℕ) : MvPolynomial σ ℝ →ₗ[ℝ] MvPolynomial σ ℝ :=
  tiltCoeff e k ∘ₗ tiltCoeff e' l

@[simp] theorem tiltTerm_zero : tiltTerm e e' 0 0 p = p := by simp [tiltTerm]

/-- The corresponding derivative. -/
noncomputable def tiltDeriv (k l : ℕ) (p : MvPolynomial σ ℝ) :=
  (k ! * l ! : ℝ) • tiltTerm e e' k l p

/-- The recurrence in the total order. It lowers the first order if it can, and else the second. -/
theorem tiltDeriv_succ {l : ℕ} (le : l ≤ n + 1) : tiltDeriv e e' (n + 1 - l) l p =
    dirDeriv (if l ≤ n then e else e') (tiltDeriv e e' (n - min l n) (min l n) p) := by
  obtain le | rfl := Nat.le_add_one_iff.1 le
  --> le : l ≤ n
  · obtain ⟨k, rfl⟩ := exists_add_of_le le
    --> k : ℕ;  le✝ : l ≤ l + k + 1;  le : l ≤ l + k
    --> ⊢ tiltDeriv e e' (l + k + 1 - l) l p = (dirDeriv (if l ≤ l + k then e else e')) (tiltDeriv e e' (l + k - min l (l + k)) (min l (l + k)) p)
    simp [tiltDeriv, tiltTerm, add_assoc, ← tiltCoeff_succ e, Nat.factorial_succ, smul_smul,
      mul_rotate (k + 1 : ℝ)]
  --> le : n + 1 ≤ n + 1
  --> ⊢ tiltDeriv e e' (n + 1 - (n + 1)) (n + 1) p = (dirDeriv (if n + 1 ≤ n then e else e')) (tiltDeriv e e' (n - min (n + 1) n) (min (n + 1) n) p)
  · simp [tiltDeriv, tiltTerm, ← tiltCoeff_succ, Nat.factorial_succ, smul_smul, mul_comm]

/-- The terms of higher order need fewer monomials. -/
theorem IsDictionary.tiltTerm_lt {find : Multiset σ → ℕ} {count : ℕ → ℕ}
    (h : IsDictionary find count) (hp : ∀ μ, jet μ p ≠ 0 → find μ < count 0) (k l : ℕ) :
    ∀ μ, jet μ (tiltTerm e e' k l p) ≠ 0 → find μ < count (k + l) := by
  have one {q m} (e n) (hq : ∀ μ, jet μ q ≠ 0 → find μ < count m) :
      ∀ μ, jet μ (tiltCoeff e n q) ≠ 0 → find μ < count (m + n) := by
    induction n with
    --> ⊢ ∀ (μ : Multiset σ), (jet μ) ((tiltCoeff e 0) q) ≠ 0 → find μ < count (m + 0)
    | zero => simpa
    | succ n ih =>
      --> ih : ∀ (μ : Multiset σ), (jet μ) ((tiltCoeff e n) q) ≠ 0 → find μ < count (m + n)
      --> ⊢ ∀ (μ : Multiset σ), (jet μ) ((tiltCoeff e (n + 1)) q) ≠ 0 → find μ < count (m + (n + 1))
      refine fun μ => not_imp_comm.1 fun out => ?_
      --> μ : Multiset σ;  out : ¬find μ < count (m + (n + 1))  ⊢ (jet μ) ((tiltCoeff e (n + 1)) q) = 0
      have zero (v) := not_imp_comm.1 (ih (v ::ₘ μ)) (mt h.level out)
      --> zero : ∀ (v : σ), (jet (v ::ₘ μ)) ((tiltCoeff e n) q) = 0
      simpa [← tiltCoeff_succ, Nat.cast_add_one_ne_zero, zero] using
        jet_dirDeriv (p := tiltCoeff e n q) e μ
  simpa [tiltTerm, add_comm] using one e k (one e' l hp)

theorem tiltTerm_mul (k l : ℕ) : tiltTerm e e' k l (p * q) = ∑ j ∈ range (l + 1),
    ∑ i ∈ range (k + 1), tiltTerm e e' i j p * tiltTerm e e' (k - i) (l - j) q := by
  simp [tiltTerm, tiltCoeff_mul]

theorem tiltTerm_one (k l : ℕ) : tiltTerm e e' k l 1 = if k + l = 0 then 1 else 0 := by
  cases l <;> simp [tiltTerm, tiltCoeff_apply, Polynomial.coeff_one]

/-- The expansion of `p` ends at the order `n`. -/
def TiltsTo (n : ℕ) (p : MvPolynomial σ ℝ) : Prop := ∀ k l, n < k + l → tiltTerm e e' k l p = 0

namespace TiltsTo

variable {e e'}

theorem mul (hp : TiltsTo e e' m p) (hq : TiltsTo e e' n q) : TiltsTo e e' (m + n) (p * q) := by
  refine fun k l lt => (tiltTerm_mul ..).trans <| sum_eq_zero fun j _ => sum_eq_zero fun i _ => ?_
  --> k l : ℕ;  lt : m + n < k + l;  j : ℕ;  x✝¹ : j ∈ range (l + 1);  i : ℕ;  x✝ : i ∈ range (k + 1)
  --> ⊢ (tiltTerm e e' i j) p * (tiltTerm e e' (k - i) (l - j)) q = 0
  exact mul_eq_zero.2 (Or.imp (hp _ _) (hq _ _) (by omega))

theorem pow (hp : TiltsTo e e' n p) : ∀ i, TiltsTo e e' (n * i) (p ^ i)
  | 0 => fun _ _ lt => (tiltTerm_one ..).trans (ite_eq_right lt.ne')
  | i + 1 => pow_succ p i ▸ (hp.pow i).mul hp

/-- Taylor's formula, in two directions. -/
theorem tilt_eq (h : TiltsTo e e' m p) (le : m ≤ n) (t t' : ℝ) : tilt (t • e + t' • e') p =
    ∑ k ∈ range (n + 1), ∑ l ∈ range (n + 1), (t ^ k * t' ^ l) • tiltTerm e e' k l p := by
  have : tilt (t • e + t' • e') = (tilt (t • e)).comp (tilt (t' • e')) :=
    algHom_ext (by simp [tilt, add_assoc])
  rw [this, AlgHom.comp_apply, tilt_smul e' (n := n) fun l _ => by
    --> l : ℕ;  x✝ : l > n  ⊢ (tiltCoeff e' l) p = 0
    simpa [tiltTerm] using h 0 l (by omega), map_sum, sum_comm]
  --> ⊢ ∑ x ∈ range (n + 1), (tilt (t • e)) (t' ^ x • (tiltCoeff e' x) p) = ∑ y ∈ range (n + 1), ∑ x ∈ range (n + 1), (t ^ x * t' ^ y) • (tiltTerm e e' x y) p
  refine sum_congr rfl fun l _ => ?_
  --> l : ℕ;  x✝ : l ∈ range (n + 1)
  --> ⊢ (tilt (t • e)) (t' ^ l • (tiltCoeff e' l) p) = ∑ x ∈ range (n + 1), (t ^ x * t' ^ l) • (tiltTerm e e' x l) p
  rw [map_smul, tilt_smul e (n := n) fun k _ => h k l (by omega)]
  --> ⊢ t' ^ l • ∑ k ∈ range (n + 1), t ^ k • (tiltCoeff e k) ((tiltCoeff e' l) p) = …
  simp [tiltTerm, smul_sum, smul_smul, mul_comm]

end TiltsTo

end Jellium.Flow

end Flow.Tilt

section Flow.Block

/-! # Majorants of products, block by block

Group the variables into slots, such as the components of the noise at one site. A pattern is a
monomial in the slots, and the jets of a polynomial at the monomials with one pattern form a tensor.
A majorant has a jet for each pattern, which is at least the norm of that tensor.

The product of two majorants is a majorant of the product. It has far fewer terms, so it bounds the
many small blocks of a product cheaply, and leaves only the large ones to be evaluated.

A *block* has all the monomials with one pattern. If the slot `s` has the variables `x` and `y`,
then the block of `s²` is `x², x y, y²`. Its tensor is a symmetric matrix, with Frobenius's norm. -/

open Finset

namespace Jellium.Flow

variable {σ ι κ : Type} {K : Finset κ}

/-- `L` is a finite sum with nonnegative weights. -/
def IsWeighted (L : (ι → ℝ) → ℝ) : Prop :=
  ∃ (I : Finset ι) (w : ι → ℝ), L = fun f => ∑ i ∈ I, w i ^ 2 * f i

theorem isWeighted_sum (I : Finset ι) : IsWeighted (∑ i ∈ I, · i) := ⟨I, 1, by simp⟩

namespace IsWeighted

variable {L : (ι → ℝ) → ℝ} {f g : ι → ℝ} (h : IsWeighted L)
include h

theorem prod {M : (κ → ℝ) → ℝ} (hM : IsWeighted M) :
    IsWeighted fun f : ι × κ → ℝ => L fun i => M fun k => f (i, k) := by
  obtain ⟨I, w, rfl⟩ := h
  --> I : Finset ι;  w : ι → ℝ
  --> ⊢ IsWeighted fun f => (fun f => ∑ i ∈ I, w i ^ 2 * f i) fun i => M fun k => f (i, k)
  obtain ⟨K, u, rfl⟩ := hM
  --> K : Finset κ;  u : κ → ℝ
  --> ⊢ IsWeighted fun f => (fun f => ∑ i ∈ I, w i ^ 2 * f i) fun i => (fun f => ∑ i ∈ K, u i ^ 2 * f i) fun k => f (i, k)
  exact ⟨I ×ˢ K, fun x => w x.1 * u x.2, by simp [sum_product, mul_sum, mul_pow, mul_assoc]⟩

theorem map_mul (c : ℝ) : L (fun i => c * f i) = c * L f := by
  obtain ⟨I, w, rfl⟩ := h
  --> I : Finset ι;  w : ι → ℝ
  --> ⊢ ((fun f => ∑ i ∈ I, w i ^ 2 * f i) fun i => c * f i) = c * (fun f => ∑ i ∈ I, w i ^ 2 * f i) f
  simp [mul_sum, mul_left_comm]

theorem map_sum (f : κ → ι → ℝ) : L (fun i => ∑ k ∈ K, f k i) = ∑ k ∈ K, L (f k) := by
  obtain ⟨I, w, rfl⟩ := h
  --> I : Finset ι;  w : ι → ℝ
  --> ⊢ ((fun f => ∑ i ∈ I, w i ^ 2 * f i) fun i => ∑ k ∈ K, f k i) = ∑ k ∈ K, (fun f => ∑ i ∈ I, w i ^ 2 * f i) (f k)
  simp [mul_sum, I.sum_comm]

theorem mono (le : ∀ i, f i ≤ g i) : L f ≤ L g := by
  obtain ⟨I, w, rfl⟩ := h
  --> I : Finset ι;  w : ι → ℝ  ⊢ (fun f => ∑ i ∈ I, w i ^ 2 * f i) f ≤ (fun f => ∑ i ∈ I, w i ^ 2 * f i) g
  exact sum_le_sum fun i _ => by grw [le]

theorem nonneg (f : ι → ℝ) : 0 ≤ L (f · ^ 2) := by
  obtain ⟨I, w, rfl⟩ := h
  --> I : Finset ι;  w : ι → ℝ  ⊢ 0 ≤ (fun f => ∑ i ∈ I, w i ^ 2 * f i) fun x => f x ^ 2
  exact sum_nonneg fun _ _ => by positivity

/-- The inequality of Cauchy and Schwarz. -/
theorem sq_le (f g : ι → ℝ) : L (fun i => f i * g i) ^ 2 ≤ L (f · ^ 2) * L (g · ^ 2) := by
  obtain ⟨I, w, rfl⟩ := h
  --> I : Finset ι;  w : ι → ℝ
  --> ⊢ ((fun f => ∑ i ∈ I, w i ^ 2 * f i) fun i => f i * g i) ^ 2 ≤ ((fun f => ∑ i ∈ I, w i ^ 2 * f i) fun x => f x ^ 2) * (fun f => ∑ i ∈ I, w i ^ 2 * f i) fun x => g x ^ 2
  convert sum_mul_sq_le_sq_mul_sq I (fun i => w i * f i) (fun i => w i * g i) using 3 <;> ring

/-- Minkowski's inequality. -/
theorem sqrt_sum_le (K : Finset κ) (f : κ → ι → ℝ) :
    √(L fun i => (∑ k ∈ K, f k i) ^ 2) ≤ ∑ k ∈ K, √(L (f k · ^ 2)) := by
  obtain ⟨I, w, rfl⟩ := h
  --> I : Finset ι;  w : ι → ℝ
  --> ⊢ √((fun f => ∑ i ∈ I, w i ^ 2 * f i) fun i => (∑ k ∈ K, f k i) ^ 2) ≤ ∑ k ∈ K, √((fun f => ∑ i ∈ I, w i ^ 2 * f i) fun x => f k x ^ 2)
  simpa [EuclideanSpace.norm_eq, ← I.sum_attach, ← mul_sum, mul_pow] using
    norm_sum_le K fun k => WithLp.toLp 2 fun i : I => w i * f k i

end IsWeighted

theorem sum_fibres [DecidableEq ι] {π : ι → κ} {fibre : κ → Finset ι}
    (mem : ∀ {i k}, i ∈ fibre k ↔ π i = k) (f : ι → ℝ) :
    ∑ i ∈ K.biUnion fibre, f i = ∑ k ∈ K, ∑ i ∈ fibre k, f i :=
  sum_biUnion fun k _ l _ ne => disjoint_left.2 (by grind)

/-- Each variable has a `slot`, which is itself named by a variable. -/
structure Slots (σ : Type) where
  slot : σ → σ
  axes : σ → Finset σ
  mem_axes {v s} : v ∈ axes s ↔ slot v = s

namespace Slots

variable [DecidableEq σ] (B : Slots σ) {s v : σ} {m μ : Multiset σ} {f g : Multiset σ → ℝ}

/-! ## Blocks -/

/-- The monomials with the pattern `m`. -/
def block (m : Multiset σ) : Finset (Multiset σ) :=
  {μ ∈ Iic (m.bind fun s => (B.axes s).val) | μ.map B.slot = m}

@[simp] theorem mem_block : μ ∈ B.block m ↔ μ.map B.slot = m := by
  refine mem_filter.trans (and_iff_right_of_imp ?_)
  --> ⊢ Multiset.map B.slot μ = m → μ ∈ Iic (m.bind fun s => (B.axes s).val)
  rintro rfl
  --> ⊢ μ ∈ Iic ((Multiset.map B.slot μ).bind fun s => (B.axes s).val)
  rw [mem_Iic]
  --> ⊢ μ ≤ (Multiset.map B.slot μ).bind fun s => (B.axes s).val
  induction μ using Multiset.induction with
  --> ⊢ 0 ≤ (Multiset.map B.slot 0).bind fun s => (B.axes s).val
  | empty => simp
  --> v : σ;  ih : μ ≤ (Multiset.map B.slot μ).bind fun s => (B.axes s).val
  --> ⊢ v ::ₘ μ ≤ (Multiset.map B.slot (v ::ₘ μ)).bind fun s => (B.axes s).val
  | cons v μ ih => simpa using add_le_add (Multiset.singleton_le.2 (B.mem_axes.2 rfl)) ih

@[simp] theorem block_zero : B.block 0 = {0} := by ext; /-> a✝ : Multiset σ  ⊢ a✝ ∈ B.block 0 ↔ a✝ ∈ {0} -/ simp

/-- Adding a variable to the monomials of a block gives those of a larger block that contain it. -/
theorem sum_sum_cons (f : σ → Multiset σ → ℝ) :
    ∑ v ∈ B.axes s, ∑ μ ∈ B.block m, f v (v ::ₘ μ) =
      ∑ μ ∈ B.block (s ::ₘ m), ∑ v ∈ B.axes s, if v ∈ μ then f v μ else 0 := by
  refine .trans (sum_congr rfl fun v mem => ?_) sum_comm
  --> v : σ;  mem : v ∈ B.axes s
  --> ⊢ ∑ μ ∈ B.block m, f v (v ::ₘ μ) = ∑ y ∈ B.block (s ::ₘ m), if v ∈ y then f v y else 0
  obtain rfl := B.mem_axes.1 mem
  --> mem : v ∈ B.axes (B.slot v)
  --> ⊢ ∑ μ ∈ B.block m, f v (v ::ₘ μ) = ∑ y ∈ B.block (B.slot v ::ₘ m), if v ∈ y then f v y else 0
  rw [← sum_filter]
  --> ⊢ ∑ μ ∈ B.block m, f v (v ::ₘ μ) = ∑ a ∈ B.block (B.slot v ::ₘ m) with v ∈ a, f v a
  refine sum_bij (fun μ _ => v ::ₘ μ) (by simp) (by simp) (fun μ mem => ?_) fun _ _ => rfl
  --> μ : Multiset σ;  mem : μ ∈ {a ∈ B.block (B.slot v ::ₘ m) | v ∈ a}
  --> ⊢ ∃ a, ∃ (_ : a ∈ B.block m), v ::ₘ a = μ
  obtain ⟨μ, rfl⟩ := Multiset.exists_cons_of_mem (mem_filter.1 mem).2
  --> mem : v ::ₘ μ ∈ {a ∈ B.block (B.slot v ::ₘ m) | v ∈ a}
  --> ⊢ ∃ a, ∃ (_ : a ∈ B.block m), v ::ₘ a = v ::ₘ μ
  simpa using mem

/-- The sum of `f` over all the components of a symmetric tensor. -/
noncomputable def tensorSum (m : Multiset σ) (f : Multiset σ → ℝ) : ℝ :=
  lineSum (B.block m) f / lineWeight m

@[simp] theorem tensorSum_zero (f : Multiset σ → ℝ) : B.tensorSum 0 f = f 0 := by
  simp [tensorSum, lineSum]

/-- We may sum over a tensor's indices one at a time. -/
theorem tensorSum_cons (f : Multiset σ → ℝ) :
    B.tensorSum (s ::ₘ m) f = ∑ v ∈ B.axes s, B.tensorSum m fun μ => f (v ::ₘ μ) := by
  have count (μ : Multiset σ) : ∑ v ∈ B.axes s, μ.count v = (μ.map B.slot).count s := by
    induction μ using Multiset.induction <;>
      simp [Multiset.count_cons, sum_add_distrib, mem_axes, eq_comm (a := s), *]
  have mark (v μ) : lineWeight μ * f (v ::ₘ μ) =
      (v ::ₘ μ).count v * (lineWeight (v ::ₘ μ) * f (v ::ₘ μ)) := by simp [lineWeight_cons, field]
  simp only [tensorSum, lineSum, ← sum_div, mark]
  --> ⊢ (∑ μ ∈ B.block (s ::ₘ m), lineWeight μ * f μ) / lineWeight (s ::ₘ m) = (∑ i ∈ B.axes s, ∑ x ∈ B.block m, ↑(Multiset.count i (i ::ₘ x)) * (lineWeight (i ::ₘ x) * f (i ::ₘ x))) / lineWeight m
  rw [B.sum_sum_cons fun v μ => μ.count v * (lineWeight μ * f μ), lineWeight_cons,
    div_div_eq_mul_div, sum_mul]
  --> ⊢ (∑ i ∈ B.block (s ::ₘ m), lineWeight i * f i * (↑(Multiset.count s m) + 1)) / lineWeight m = (∑ μ ∈ B.block (s ::ₘ m), ∑ v ∈ B.axes s, if v ∈ μ then ↑(Multiset.count v μ) * (lineWeight μ * f μ) else 0) / lineWeight m
  refine congrArg (· / _) (sum_congr rfl fun μ mem => ?_)
  --> μ : Multiset σ;  mem : μ ∈ B.block (s ::ₘ m)  ⊢ lineWeight μ * f μ * (↑(Multiset.count s m) + 1) = …
  rw [← sum_filter, sum_filter_of_ne (by simp +contextual), ← sum_mul, ← Nat.cast_sum, count,
    B.mem_block.1 mem]
  --> ⊢ lineWeight μ * f μ * (↑(Multiset.count s m) + 1) = ↑(Multiset.count s (s ::ₘ m)) * (lineWeight μ * f μ)
  simp [mul_comm]

theorem tensorSum_add (a : Multiset σ) (f : Multiset σ → ℝ) :
    B.tensorSum (a + m) f = B.tensorSum a fun α => B.tensorSum m fun μ => f (α + μ) := by
  induction a using Multiset.induction generalizing f <;> simp [tensorSum_cons, *]

theorem tensorSum_congr (h : ∀ μ, μ.map B.slot = m → f μ = g μ) :
    B.tensorSum m f = B.tensorSum m g :=
  congrArg (· / _) (sum_congr rfl fun μ mem => by rw [h μ (B.mem_block.1 mem)])

theorem isWeighted (m : Multiset σ) : IsWeighted (B.tensorSum m) :=
  ⟨B.block m, fun μ => √(lineWeight μ / lineWeight m), funext fun f => by
    --> ⊢ B.tensorSum m f = ∑ i ∈ B.block m, (fun μ => √(lineWeight μ / lineWeight m)) i ^ 2 * f i
    simp only [tensorSum, lineSum, sum_div, mul_div_right_comm,
      Real.sq_sqrt (div_pos (lineWeight_pos (σ := σ) _) (lineWeight_pos m)).le]⟩

/-! ## Majorants -/

/-- For the induction, the tensors have a further index. -/
theorem weighted_leibniz_le {L : (ι → ℝ) → ℝ}
    (hL : IsWeighted L) {g : ι → Multiset σ → Multiset σ → ℝ} {G}
    (h : ∀ a b, √(L fun i => B.tensorSum a fun α => B.tensorSum b (g i α · ^ 2)) ≤ G a b) :
    √(L fun i => B.tensorSum m (leibniz (g i) · ^ 2)) ≤ leibniz G m := by
  induction m using Multiset.induction generalizing ι G with
  --> ⊢ √(L fun i => B.tensorSum 0 fun x => leibniz (g i) x ^ 2) ≤ leibniz G 0
  | empty => simpa using h 0 0
  | cons s m ih =>
    --> s : σ
    --> ih : ∀ {ι : Type} {L : (ι → ℝ) → ℝ}, IsWeighted L → ∀ {g : ι → Multiset σ → Multiset σ → ℝ} {G : Multiset σ → Multiset σ → ℝ}, (∀ (a b : Multiset σ), √(L fun i => B.tensorSum a fun α => B.tensorSum b fun x => g i α x ^ 2) ≤ G a b) → √(L fun i => B.tensorSum m fun x => leibniz (g i) x ^ 2) ≤ leibniz G m
    --> ⊢ √(L fun i => B.tensorSum (s ::ₘ m) fun x => leibniz (g i) x ^ 2) ≤ leibniz G (s ::ₘ m)
    have next := hL.prod (isWeighted_sum (B.axes s))
    --> next : IsWeighted fun f => L fun i => ∑ i_1 ∈ B.axes s, (fun k => f (i, k)) i_1
    grw [leibniz_cons, ← ih next (g := fun x α β => g x.1 (x.2 ::ₘ α) β) fun a b => ?_,
      ← ih next (g := fun x α β => g x.1 α (x.2 ::ₘ β)) fun a b => ?_]
    --> ⊢ … ≤ √(L fun i => ∑ i_1 ∈ B.axes s, (fun k => (fun i => B.tensorSum m fun x => leibniz (fun α β => g i.1 (i.2 ::ₘ α) β) x ^ 2) (i, k)) i_1) + √(L fun i => ∑ i_1 ∈ B.axes s, (fun k => (fun i => B.tensorSum m fun x => leibniz (fun α β => g i.1 α (i.2 ::ₘ β)) x ^ 2) (i, k)) i_1)
    · simpa [tensorSum_cons, leibniz_cons] using (next.prod (B.isWeighted m)).sqrt_sum_le univ
        ![fun ((i, v), μ) => leibniz (fun α β => g i (v ::ₘ α) β) μ,
          fun ((i, v), μ) => leibniz (fun α β => g i α (v ::ₘ β)) μ]
    --> a b : Multiset σ
    --> ⊢ √(L fun i => ∑ i_1 ∈ B.axes s, (fun k => (fun i => B.tensorSum a fun α => B.tensorSum b fun x => g i.1 α (i.2 ::ₘ x) ^ 2) (i, k)) i_1) ≤ G a (s ::ₘ b)
    · simpa only [tensorSum_cons, (B.isWeighted a).map_sum] using h a (s ::ₘ b)
    --> a b : Multiset σ
    --> ⊢ √(L fun i => ∑ i_1 ∈ B.axes s, (fun k => (fun i => B.tensorSum a fun α => B.tensorSum b fun x => g i.1 (i.2 ::ₘ α) x ^ 2) (i, k)) i_1) ≤ G (s ::ₘ a) b
    · simpa only [tensorSum_cons] using h (s ::ₘ a) b

/-- **Leibniz's rule** preserves majorants. -/
theorem leibniz_le {g G : Multiset σ → Multiset σ → ℝ}
    (h : ∀ a b, √(B.tensorSum a fun α => B.tensorSum b (g α · ^ 2)) ≤ G a b) :
    √(B.tensorSum m (leibniz g · ^ 2)) ≤ leibniz G m := by
  simpa using B.weighted_leibniz_le (isWeighted_sum {()}) (g := fun _ => g) (G := G) (by simpa)

/-- **The sum over the lines** with some patterns `S` preserves majorants. -/
theorem lines_le {p q : Multiset σ → κ → ℝ} {P Q : Multiset σ → ℝ}
    (hp : ∀ m, √(B.tensorSum m fun μ => ∑ k ∈ K, p μ k ^ 2) ≤ P m)
    (hq : ∀ m, √(B.tensorSum m fun μ => ∑ k ∈ K, q μ k ^ 2) ≤ Q m) (S : Finset (Multiset σ)) (a b) :
    √(B.tensorSum a fun α => B.tensorSum b fun β =>
      (∑[S.biUnion B.block] ρ, ∑ k ∈ K, p (α + ρ) k * q (β + ρ) k) ^ 2) ≤
    ∑[S] r, P (a + r) * Q (b + r) := by
  let T (r α β) := B.tensorSum r fun ρ => ∑ k ∈ K, p (α + ρ) k * q (β + ρ) k
  have blocks (f) : lineSum (S.biUnion B.block) f = ∑[S] r, B.tensorSum r f := by
    simp only [tensorSum, lineSum, sum_fibres B.mem_block, mul_div_cancel₀ _ (lineWeight_pos _).ne']
  -- By Cauchy and Schwarz, its norm is at most the product of theirs.
  have both := (B.isWeighted a).prod (B.isWeighted b)
  --> both : IsWeighted fun f => B.tensorSum a fun i => B.tensorSum b fun k => f (i, k)
  have lines (r) := (B.isWeighted r).prod (isWeighted_sum K)
  --> lines : ∀ (r : Multiset σ), IsWeighted fun f => B.tensorSum r fun i => ∑ i_1 ∈ K, (fun k => f (i, k)) i_1
  simp only [blocks]
  -- Minkowski's inequality separates the patterns of the lines.
  --> ⊢ √(B.tensorSum a fun α => B.tensorSum b fun β => (∑[S] (r : Multiset σ), B.tensorSum r fun ρ => ∑ k ∈ K, p (α + ρ) k * q (β + ρ) k) ^ 2) ≤ …
  refine (both.sqrt_sum_le S fun r y => lineWeight r * T r y.1 y.2).trans (sum_le_sum fun r _ => ?_)
  --> r : Multiset σ;  x✝ : r ∈ S
  --> ⊢ √(B.tensorSum a fun i => B.tensorSum b fun k => (fun x => (lineWeight r * T r x.1 x.2) ^ 2) (i, k)) ≤ lineWeight r * (fun r => P (a + r) * Q (b + r)) r
  simp only [mul_pow, (B.isWeighted _).map_mul]
  --> ⊢ √(lineWeight r ^ 2 * B.tensorSum a fun i => B.tensorSum b fun i_1 => T r i i_1 ^ 2) ≤ lineWeight r * (P (a + r) * Q (b + r))
  rw [Real.sqrt_mul (sq_nonneg _), Real.sqrt_sq (lineWeight_pos r).le,
    mul_le_mul_iff_right₀ (lineWeight_pos r)]
  -- For each of those, use the inequality of Cauchy and Schwarz.
  --> ⊢ √(B.tensorSum a fun i => B.tensorSum b fun i_1 => T r i i_1 ^ 2) ≤ P (a + r) * Q (b + r)
  refine le_trans ?_ (mul_le_mul_of_nonneg (hp _) (hq _) (Real.sqrt_nonneg _)
    ((Real.sqrt_nonneg _).trans (hq _)))
  --> ⊢ … ≤ √(B.tensorSum (a + r) fun μ => ∑ k ∈ K, p μ k ^ 2) * √(B.tensorSum (b + r) fun μ => ∑ k ∈ K, q μ k ^ 2)
  rw [← Real.sqrt_mul ((lines _).nonneg fun z => p z.1 z.2), mul_comm]
  --> ⊢ … ≤ √(… * B.tensorSum (a + r) fun i => ∑ i_1 ∈ K, (fun k => (fun x => p x.1 x.2 ^ 2) (i, k)) i_1)
  refine Real.sqrt_le_sqrt <| (both.mono fun y =>
    (lines r).sq_le (fun z => p (y.1 + z.1) z.2) fun z => q (y.2 + z.1) z.2).trans_eq ?_
  --> ⊢ (B.tensorSum a fun i => B.tensorSum b fun k => (fun y => (B.tensorSum r fun i => ∑ i_1 ∈ K, (fun k => (fun x => p (y.1 + x.1) x.2 ^ 2) (i, k)) i_1) * B.tensorSum r fun i => ∑ i_1 ∈ K, (fun k => (fun x => q (y.2 + x.1) x.2 ^ 2) (i, k)) i_1) (i, k)) = … * …
  simp only [tensorSum_add, (B.isWeighted _).map_mul, mul_comm _ (B.tensorSum b _)]

/-- `P` is a majorant of the vector field with the jets `p`. -/
def Majorises (P p : Multiset σ → σ → ℝ) : Prop :=
  ∀ m s, √(B.tensorSum m fun μ => ∑ v ∈ B.axes s, p μ v ^ 2) ≤ P m s

variable {B} {P Q p q : Multiset σ → σ → ℝ}

/-- A majorant has a term wherever the field has one. -/
theorem Majorises.ne_zero (h : B.Majorises P p) (ne : p μ v ≠ 0) :
    P (μ.map B.slot) (B.slot v) ≠ 0 := by
  refine ((h _ _).trans_lt' (Real.sqrt_pos.2 (div_pos ?_ (lineWeight_pos _)))).ne'
  --> ⊢ 0 < ∑[B.block (Multiset.map B.slot μ)] (μ : Multiset σ), ∑ v ∈ B.axes (B.slot v), p μ v ^ 2
  exact sum_pos' (fun ν _ => mul_nonneg (lineWeight_pos ν).le (by positivity))
    ⟨μ, by simp, mul_pos (lineWeight_pos μ)
      (sum_pos' (fun _ _ => sq_nonneg _) ⟨v, B.mem_axes.2 rfl, by positivity⟩)⟩

/-- Contracting the majorants bounds the norm of the contracted blocks. -/
theorem Majorises.lineDot_le (hp : B.Majorises P p) (hq : B.Majorises Q q) {a : Multiset σ}
    {S : Finset (Multiset σ)} {t : Finset σ} (finite : ∀ r s, P (a + r) s ≠ 0 → r ∈ S ∧ s ∈ t)
    (b : Multiset σ) :
    √(B.tensorSum a fun α => B.tensorSum b fun β =>
      lineDot (fun ρ => p (α + ρ)) (fun ρ => q (β + ρ)) ^ 2) ≤
    lineDot (fun r => P (a + r)) fun r => Q (b + r) := by
  let T (s α β) := ∑[S.biUnion B.block] ρ, ∑ v ∈ B.axes s, p (α + ρ) v * q (β + ρ) v
  have slots (α) (hα : α.map B.slot = a) (β) :
      lineDot (fun ρ => p (α + ρ)) (fun ρ => q (β + ρ)) = ∑ s ∈ t, T s α β := by
    simp only [T, sum_lineSum t, ← sum_fibres B.mem_axes]
    --> ⊢ … = ∑[S.biUnion B.block] (μ : Multiset σ), ∑ v ∈ t.biUnion fun {k} => B.axes k, p (α + μ) v * q (β + μ) v
    exact lineDot_eq fun ρ v ne => by
      --> ρ : Multiset σ;  v : σ;  ne : p (α + ρ) v ≠ 0
      --> ⊢ ρ ∈ S.biUnion B.block ∧ v ∈ t.biUnion fun {k} => B.axes k
      simpa [mem_axes] using finite _ _ (hα ▸ α.map_add _ ρ ▸ hp.ne_zero ne)
  rw [B.tensorSum_congr fun α hα => by simp only [slots α hα]; rfl, lineDot_eq finite,
    ← sum_lineSum]
  --> ⊢ √(B.tensorSum a fun α => B.tensorSum b fun β => (∑ s ∈ t, T s α β) ^ 2) ≤ ∑ i ∈ t, ∑[S] (μ : Multiset σ), P (a + μ) i * Q (b + μ) i
  exact (((B.isWeighted a).prod (B.isWeighted b)).sqrt_sum_le t fun s y => T s y.1 y.2).trans
    (sum_le_sum fun s _ => B.lines_le (hp · s) (hq · s) S a b)

end Slots

/-- If the variables are numbers, two to a slot, then we name each slot by its even one. -/
@[simps] def pairs : Slots ℕ where
  slot v := 2 * (v / 2)
  axes s := if s % 2 = 0 then {s, s + 1} else ∅
  mem_axes := by grind

end Jellium.Flow

end Flow.Block

section Flow.Sorted

/-! # Sums over monomials, in decreasing order

The certificate's recursions take the variables of a monomial from the highest, so that they meet it
only once. Here are those recursions with exact numbers, and the sums that they give.

Most serve the fourth moments, where we want only lines of a given rarity (`Admits`). Here and
later, the argument `room` just makes a recursion end. -/

open Finset

namespace Jellium.Flow

variable {M : Type*} [AddCommMonoid M] {floor after room need top copies last bound : ℕ}
  {r α β μ : Multiset ℕ} {F : Multiset ℕ → ℝ}

/-- The sum of `f` over the monomials whose variables are below `top`. -/
noncomputable def sortedSum (f : Multiset ℕ → M) (top : ℕ) : M :=
  ∑ᶠ μ, if ∀ v ∈ μ, v < top then f μ else 0

/-- Each of them but the empty one has a highest variable. -/
theorem sortedSum_eq {f : Multiset ℕ → M} (finite : f.support.Finite) (top : ℕ) :
    sortedSum f top = f 0 + ∑ v ∈ range top, sortedSum (fun μ => f (v ::ₘ μ)) (v + 1) := by
  have sum (P : Multiset ℕ → Prop) [DecidablePred P] :
      ∑ᶠ μ, (if P μ then f μ else 0) = ∑ μ ∈ finite.toFinset, if P μ then f μ else 0 :=
    finsum_eq_sum_of_support_subset _ (by simp)
  have first (v) : sortedSum (fun μ => f (v ::ₘ μ)) (v + 1) =
      ∑ᶠ μ, if v ∈ μ ∧ ∀ w ∈ μ, w ≤ v then f μ else 0 := by
    have := finsum_mem_range (g := (v ::ₘ ·)) (f := fun μ => if ∀ w ∈ μ, w ≤ v then f μ else 0)
      fun _ _ => (Multiset.cons_inj_right v).1
    --> this : (∑ᶠ (i : Multiset ℕ) (_ : i ∈ Set.range fun x => v ::ₘ x), if ∀ w ∈ i, w ≤ v then f i else 0) = ∑ᶠ (j : Multiset ℕ), if ∀ w ∈ v ::ₘ j, w ≤ v then f (v ::ₘ j) else 0
    have range (μ) : (∃ ν, v ::ₘ ν = μ) ↔ v ∈ μ :=
      ⟨by rintro ⟨_, rfl⟩; simp, fun mem => ⟨_, Multiset.cons_erase mem⟩⟩
    simpa [sortedSum, range, finsum_eq_if, ite_and] using this.symm
  have zero : f 0 = ∑ μ ∈ finite.toFinset, if μ = 0 then f μ else 0 := by simp
  rw [sortedSum, zero]
  --> ⊢ (∑ᶠ (μ : Multiset ℕ), if ∀ v ∈ μ, v < top then f μ else 0) = (∑ μ ∈ finite.toFinset, if μ = 0 then f μ else 0) + …
  simp only [first, sum, sum_comm (s := range _), ← sum_add_distrib]
  --> ⊢ (∑ μ ∈ finite.toFinset, if ∀ v ∈ μ, v < top then f μ else 0) = ∑ x ∈ finite.toFinset, ((if x = 0 then f x else 0) + ∑ x_1 ∈ range top, if x_1 ∈ x ∧ ∀ w ∈ x, w ≤ x_1 then f x else 0)
  refine sum_congr rfl fun μ _ => ?_
  --> μ : Multiset ℕ;  x✝ : μ ∈ finite.toFinset
  --> ⊢ (if ∀ v ∈ μ, v < top then f μ else 0) = (if μ = 0 then f μ else 0) + ∑ x ∈ range top, if x ∈ μ ∧ ∀ w ∈ μ, w ≤ x then f μ else 0
  obtain rfl | ne := eq_or_ne μ 0
  --> x✝ : 0 ∈ finite.toFinset
  --> ⊢ (if ∀ v ∈ 0, v < top then f 0 else 0) = (if 0 = 0 then f 0 else 0) + ∑ x ∈ range top, if x ∈ 0 ∧ ∀ w ∈ 0, w ≤ x then f 0 else 0
  · simp
  --> ne : μ ≠ 0
  obtain ⟨v, mem, high⟩ := Multiset.exists_max_image id ne
  --> v : ℕ;  mem : v ∈ μ;  high : ∀ z ∈ μ, id z ≤ id v
  have only (u) : (u ∈ μ ∧ ∀ w ∈ μ, w ≤ u) ↔ u = v := by grind
  simp only [only, sum_ite_eq', ne, ite_false, zero_add]
  --> ⊢ (if ∀ v ∈ μ, v < top then f μ else 0) = if v ∈ range top then f μ else 0
  exact if_congr (by grind) rfl rfl

/-! ## Slot by slot -/

/-- The numbers of a monomial's slots. -/
abbrev slots (μ : Multiset ℕ) : Multiset ℕ := μ.map (· / 2)

/-- The pattern with those slots. -/
abbrev patternOf (r : Multiset ℕ) : Multiset ℕ := r.map (2 * ·)

theorem mem_block_patternOf : μ ∈ pairs.block (patternOf r) ↔ slots μ = r := by
  rw [pairs.mem_block, ← Multiset.map_eq_map (t := r) (mul_right_injective₀ two_ne_zero),
    Multiset.map_map]
  --> ⊢ Multiset.map pairs.slot μ = patternOf r ↔ Multiset.map ((fun x => 2 * x) ∘ fun x => x / 2) μ = Multiset.map (fun x => 2 * x) r
  rfl

theorem support_blocks :
    (fun r => ∑ μ ∈ pairs.block (patternOf r), F μ).support ⊆ slots '' F.support :=
  fun _ ne => (exists_ne_zero_of_sum_ne_zero ne).imp fun _ h => ⟨h.2, mem_block_patternOf.1 h.1⟩

/-- A sum over monomials may be taken block by block. -/
theorem hasSum_blocks {x} (sum : HasSum F x) :
    HasSum (fun r => ∑ μ ∈ pairs.block (patternOf r), F μ) x := by
  convert sum.tsum_fiberwise slots with r
  --> r : Multiset ℕ  ⊢ ∑ μ ∈ pairs.block (patternOf r), F μ = ∑' (b : ↑(slots ⁻¹' {r})), F ↑b
  rw [← Finset.tsum_subtype',
    show (pairs.block _ : Set _) = slots ⁻¹' {r} from Set.ext fun _ => mem_block_patternOf]

theorem finsum_blocks (finite : F.support.Finite) :
    ∑ᶠ r, ∑ μ ∈ pairs.block (patternOf r), F μ = ∑ᶠ μ, F μ :=
  (tsum_eq_finsum ((finite.image _).subset support_blocks)).symm.trans <|
    (hasSum_blocks (summable_of_hasFiniteSupport finite).hasSum).tsum_eq.trans
      (tsum_eq_finsum finite)

/-- The slots `r` are below `top`. The highest `need` of them reach the `floor`, and the others are
below `after`. -/
def Admits (floor after need top : ℕ) (r : Multiset ℕ) : Prop :=
  (∀ s ∈ r, s < top) ∧ need ≤ r.countP (floor ≤ ·) ∧ r.countP (after ≤ ·) ≤ need
deriving Decidable

/-- The sum of `F` over the lines with such slots. -/
noncomputable def admitted (floor after need top : ℕ) (F : Multiset ℕ → ℝ) : ℝ :=
  ∑ᶠ ρ, if Admits floor after need top (slots ρ) then lineWeight ρ * F ρ else 0

theorem exists_admitted (ne : admitted floor after need top F ≠ 0) :
    ∃ ρ, Admits floor after need top (slots ρ) ∧ F ρ ≠ 0 :=
  (not_forall.1 (mt finsum_eq_zero_of_forall_eq_zero ne)).imp fun _ ne =>
    (ite_ne_right_iff.1 ne).imp_right right_ne_zero_of_mul

/-- A recursion for one or more such lines, after some `copies` of the slot `top - 1`. It takes both
axes of each line, as in a tensor, so it divides only by the factorials of the pattern. -/
noncomputable def further (floor after : ℕ) : (room need top copies : ℕ) → (Multiset ℕ → ℝ) → ℝ
  | 0, _, _, _, _ => 0
  | room + 1, need, top, copies, F =>
    ∑ s ∈ Ico (if need = 0 then 0 else floor) (if need = 0 then min top after else top),
      letI more := if s + 1 = top then copies + 1 else 1
      ∑ c ∈ range 2, ((if need < 2 then F {2 * s + c} else 0) +
        further floor after room (need - 1) (s + 1) more fun ρ => F ((2 * s + c) ::ₘ ρ)) / more

theorem further_eq_zero (zero : ∀ v ρ, F (v ::ₘ ρ) = 0) :
    further floor after room need top copies F = 0 := by
  induction room generalizing need top copies F <;> simp [further, ← Multiset.cons_zero, *]

/-- The highest slot has a range of its own, and leaves a similar condition on the others. -/
theorem admits_cons {s} (lt : s < top) (low : ∀ u ∈ r, u < s + 1) :
    Admits floor after need top (s ::ₘ r) ↔
      s ∈ Ico (if need = 0 then 0 else floor) (if need = 0 then min top after else top) ∧
        Admits floor after (need - 1) (s + 1) r := by
  have none (a) (lt : s < a) : r.countP (a ≤ ·) = 0 := Multiset.countP_eq_zero.2 (by grind only)
  have := And.intro (none floor) (none after)
  --> this : (s < floor → Multiset.countP (fun x => floor ≤ x) r = 0) ∧ (s < after → Multiset.countP (fun x => after ≤ x) r = 0)
  rw [Admits, Admits, and_iff_right low, and_iff_right (by grind only [Multiset.mem_cons])]
  --> ⊢ need ≤ Multiset.countP (fun x => floor ≤ x) (s ::ₘ r) ∧ Multiset.countP (fun x => after ≤ x) (s ::ₘ r) ≤ need ↔ … ∧ need - 1 ≤ Multiset.countP (fun x => floor ≤ x) r ∧ Multiset.countP (fun x => after ≤ x) r ≤ need - 1
  simp only [Multiset.countP_cons, mem_Ico]
  --> ⊢ (need ≤ … + if floor ≤ s then 1 else 0) ∧ (… + if after ≤ s then 1 else 0) ≤ need ↔ ((if need = 0 then 0 else floor) ≤ s ∧ s < if need = 0 then min top after else top) ∧ need - 1 ≤ Multiset.countP (fun x => floor ≤ x) r ∧ Multiset.countP (fun x => after ≤ x) r ≤ need - 1
  split_ifs <;> omega

/-- **It gives the sum over the lines.** -/
theorem further_eq (finite : F.support.Finite) (short : ∀ ρ, F ρ ≠ 0 → ρ.card ≤ room) :
    (if need = 0 then F 0 else 0) + further floor after room need top 0 F =
      admitted floor after need top F := by
  have used {r F} (ne : pairs.tensorSum (patternOf r) F ≠ 0) : r ∈ slots '' F.support :=
    (support_blocks (left_ne_zero_of_mul ne)).imp fun _ => .imp_left right_ne_zero_of_mul
  -- The induction remembers the `old` slots, since they share in the factorials.
  suffices all : ∀ copies (old : Multiset ℕ),
      (∀ s < top, old.count s = if s + 1 = top then copies else 0) → lineWeight old *
        ((if need = 0 then F 0 else 0) + further floor after room need top copies F) =
        sortedSum (fun r => if Admits floor after need top r then
          lineWeight (old + r) * pairs.tensorSum (patternOf r) F else 0) top by
    --> all : ∀ (copies : ℕ) (old : Multiset ℕ), (∀ s < top, Multiset.count s old = if s + 1 = top then copies else 0) → lineWeight old * ((if need = 0 then F 0 else 0) + further floor after room need top copies F) = sortedSum (fun r => if Admits floor after need top r then lineWeight (old + r) * pairs.tensorSum (patternOf r) F else 0) top
    rw [admitted, ← finsum_blocks (finite.subset (by simp))]
    --> ⊢ … = ∑ᶠ (r : Multiset ℕ), ∑ μ ∈ pairs.block (patternOf r), if Admits floor after need top (slots μ) then lineWeight μ * F μ else 0
    refine .trans (by simp) ((all 0 0 (by simp)).trans (finsum_congr fun r => ?_))
    --> r : Multiset ℕ
    --> ⊢ (if ∀ v ∈ r, v < top then (fun r => if Admits floor after need top r then lineWeight (0 + r) * pairs.tensorSum (patternOf r) F else 0) r else 0) = …
    rw [sum_congr rfl fun μ mem => by rw [mem_block_patternOf.1 mem], ← ite_sum_zero, ← ite_and]
    --> ⊢ (if (∀ v ∈ r, v < top) ∧ Admits floor after need top r then … else 0) = if Admits floor after need top r then ∑ x ∈ pairs.block (patternOf r), lineWeight x * F x else 0
    refine if_congr and_self_left ?_ rfl
    --> ⊢ lineWeight (0 + r) * pairs.tensorSum (patternOf r) F = ∑ x ∈ pairs.block (patternOf r), lineWeight x * F x
    rw [Slots.tensorSum, zero_add, lineWeight_map (mul_right_injective₀ two_ne_zero),
      mul_div_cancel₀ _ (lineWeight_pos r).ne', lineSum]
  intro copies old counts
  --> copies : ℕ;  old : Multiset ℕ
  --> counts : ∀ s < top, Multiset.count s old = if s + 1 = top then copies else 0
  induction room using Nat.strong_induction_on generalizing F need top copies old with | _ room ih
  rw [sortedSum_eq ((finite.image slots).subset fun r ne =>
    used (right_ne_zero_of_mul (ite_ne_right_iff.1 ne).2)), mul_add]
  --> ⊢ (lineWeight old * if need = 0 then F 0 else 0) + lineWeight old * … = (if Admits floor after need top 0 then lineWeight (old + 0) * pairs.tensorSum (patternOf 0) F else 0) + ∑ v ∈ range top, sortedSum (fun μ => if Admits floor after need top (v ::ₘ μ) then lineWeight (old + v ::ₘ μ) * pairs.tensorSum (patternOf (v ::ₘ μ)) F else 0) (v + 1)
  refine congrArg₂ _ (by simp [Admits]) ?_
  --> ⊢ lineWeight old * further floor after room need top copies F = ∑ v ∈ range top, sortedSum (fun μ => if Admits floor after need top (v ::ₘ μ) then lineWeight (old + v ::ₘ μ) * pairs.tensorSum (patternOf (v ::ₘ μ)) F else 0) (v + 1)
  obtain _ | room := room
  --> short : ∀ (ρ : Multiset ℕ), F ρ ≠ 0 → ρ.card ≤ 0
  --> ⊢ lineWeight old * further floor after 0 need top copies F = …
  · have zero (v ρ) : F (v ::ₘ ρ) = 0 := by simpa using short (v ::ₘ ρ)
    simp only [patternOf, Multiset.map_cons, Slots.tensorSum_cons, zero]
    --> ⊢ … = ∑ x ∈ range top, sortedSum (fun μ => if Admits floor after need top (x ::ₘ μ) then lineWeight (old + x ::ₘ μ) * ∑ x ∈ pairs.axes (2 * x), pairs.tensorSum (Multiset.map (fun x => 2 * x) μ) fun μ => 0 else 0) (x + 1)
    simp [further, Slots.tensorSum, sortedSum]
  --> short : ∀ (ρ : Multiset ℕ), F ρ ≠ 0 → ρ.card ≤ room + 1
  --> ⊢ lineWeight old * further floor after (room + 1) need top copies F = …
  rw [further, mul_sum]
  --> ⊢ ∑ i ∈ Ico (if need = 0 then 0 else floor) (if need = 0 then min top after else top), lineWeight old * ∑ c ∈ range 2, ((if need < 2 then F {2 * i + c} else 0) + further floor after room (need - 1) (i + 1) (if i + 1 = top then copies + 1 else 1) fun ρ => F ((2 * i + c) ::ₘ ρ)) / ↑(if i + 1 = top then copies + 1 else 1) = …
  refine sum_subset_zero_on_sdiff (by clear * -; grind) (fun s mem => ?_) fun s mem => ?_
  --> s : ℕ
  --> mem : s ∈ range top \ Ico (if need = 0 then 0 else floor) (if need = 0 then min top after else top)
  --> ⊢ sortedSum (fun μ => if Admits floor after need top (s ::ₘ μ) then lineWeight (old + s ::ₘ μ) * pairs.tensorSum (patternOf (s ::ₘ μ)) F else 0) (s + 1) = 0
  · rw [mem_sdiff, mem_range] at mem
    --> mem : s < top ∧ s ∉ Ico (if need = 0 then 0 else floor) (if need = 0 then min top after else top)
    simp +contextual only [sortedSum, admits_cons mem.1, mem.2, false_and, ite_false, ite_self,
      finsum_zero, implies_true]
  --> s : ℕ;  mem : s ∈ Ico (if need = 0 then 0 else floor) (if need = 0 then min top after else top)
  --> ⊢ lineWeight old * ∑ c ∈ range 2, ((if need < 2 then F {2 * s + c} else 0) + further floor after room (need - 1) (s + 1) (if s + 1 = top then copies + 1 else 1) fun ρ => F ((2 * s + c) ::ₘ ρ)) / ↑(if s + 1 = top then copies + 1 else 1) = sortedSum (fun μ => if Admits floor after need top (s ::ₘ μ) then lineWeight (old + s ::ₘ μ) * pairs.tensorSum (patternOf (s ::ₘ μ)) F else 0) (s + 1)
  have lt : s < top := by clear * - mem; grind
  have rest (v) : (fun ρ => F (v ::ₘ ρ)).support.Finite :=
    finite.preimage (by simp +contextual [Set.InjOn])
  have each (v) := ih room (need := need - 1) (top := s + 1) room.lt_add_one (rest v)
    (fun ρ ne => by simpa using short _ ne) (old.count s + 1) (s ::ₘ old)
    fun u _ => by grind only [counts u, Multiset.count_cons]
  --> each : ∀ (v : ℕ), lineWeight (s ::ₘ old) * ((if need - 1 = 0 then F (v ::ₘ 0) else 0) + further floor after room (need - 1) (s + 1) (Multiset.count s old + 1) fun ρ => F (v ::ₘ ρ)) = sortedSum (fun r => if Admits floor after (need - 1) (s + 1) r then lineWeight (s ::ₘ old + r) * pairs.tensorSum (patternOf r) fun ρ => F (v ::ₘ ρ) else 0) (s + 1)
  simp only [lineWeight_cons, show need - 1 = 0 ↔ need < 2 by omega, mul_comm_div,
    Multiset.cons_zero] at each
  --> each : ∀ (v : ℕ), lineWeight old * (((if need < 2 then F {v} else 0) + …) / (↑(Multiset.count s old) + 1)) = …
  rw [show ite (s + 1 = top) _ _ = old.count s + 1 by grind only [counts s lt]]
  --> ⊢ lineWeight old * ∑ c ∈ range 2, (… + further floor after room (need - 1) (s + 1) (Multiset.count s old + 1) fun ρ => F ((2 * s + c) ::ₘ ρ)) / ↑(Multiset.count s old + 1) = …
  simp only [mul_sum, Nat.cast_add_one, each, sortedSum]
  --> ⊢ (∑ x ∈ range 2, ∑ᶠ (μ : Multiset ℕ), if ∀ v ∈ μ, v < s + 1 then if Admits floor after (need - 1) (s + 1) μ then lineWeight (s ::ₘ old + μ) * pairs.tensorSum (patternOf μ) fun ρ => F ((2 * s + x) ::ₘ ρ) else 0 else 0) = ∑ᶠ (μ : Multiset ℕ), if ∀ v ∈ μ, v < s + 1 then … else 0
  refine (sum_finsum_comm _ _ fun c _ => ((rest _).image slots).subset fun r ne => used
    (right_ne_zero_of_mul (ite_ne_right_iff.1 (ite_ne_right_iff.1 ne).2).2)).trans
      (finsum_congr fun r => ?_)
  --> r : Multiset ℕ
  --> ⊢ (∑ a ∈ range 2, if ∀ v ∈ r, v < s + 1 then if Admits floor after (need - 1) (s + 1) r then lineWeight (s ::ₘ old + r) * pairs.tensorSum (patternOf r) fun ρ => F ((2 * s + a) ::ₘ ρ) else 0 else 0) = if ∀ v ∈ r, v < s + 1 then if Admits floor after need top (s ::ₘ r) then lineWeight (old + s ::ₘ r) * pairs.tensorSum (patternOf (s ::ₘ r)) F else 0 else 0
  rw [← ite_sum_zero, ← ite_sum_zero]
  --> ⊢ (if ∀ v ∈ r, v < s + 1 then if … then ∑ x ∈ range 2, lineWeight (s ::ₘ old + r) * pairs.tensorSum (patternOf r) fun ρ => F ((2 * s + x) ::ₘ ρ) else 0 else 0) = …
  refine if_ctx_congr .rfl
    (fun low => if_congr (by rw [admits_cons lt low, and_iff_right mem]) ?_ rfl) fun _ => rfl
  --> low : ∀ v ∈ r, v < s + 1  ⊢ (∑ x ∈ range 2, …) = …
  simp [Slots.tensorSum_cons, sum_range_succ, mul_add]

/-! ## Half of the splits -/

/-- The ways to deal a list out to `α` and `β`, while their words exceed a bound. The first may not
take the `last` variable that the second took, and the second may not overtake the first. -/
def deals (word : Multiset ℕ → ℕ) (bound : ℕ) :
    List ℕ → (last : ℕ) → (α β : Multiset ℕ) → List (Multiset ℕ × Multiset ℕ)
  | [], _, α, β => [(α, β)]
  | v :: l, last, α, β =>
    (if v = last ∨ word (v ::ₘ α) ≤ bound then [] else deals word bound l last (v ::ₘ α) β) ++
      if α = β ∨ word (v ::ₘ β) ≤ bound then [] else deals word bound l v α (v ::ₘ β)

variable {word : Multiset ℕ → ℕ} {l : List ℕ} {g : Multiset ℕ → Multiset ℕ → ℝ}

theorem of_mem_deals {s} (mem : s ∈ deals word bound l last α β) (some : word α ≠ 0 ∧ word β ≠ 0) :
    word s.1 ≠ 0 ∧ word s.2 ≠ 0 := by fun_induction deals <;> grind

/-- **They give half of a symmetric sum.** -/
theorem sum_deals (sorted : l.Pairwise (· ≥ ·)) (fresh : last ∉ l) (symm : ∀ α β, g α β = g β α)
    (large : ∀ α a β, g (α + a) β ≠ 0 → bound < word α) :
    ((deals word bound l last 0 0).map fun s => (if s.1 = s.2 then 1 else 2) * g s.1 s.2).sum =
      ∑ s ∈ splits (l : Multiset ℕ), g s.1 s.2 := by
  -- We compare two monomials at the highest variable in which they differ. The first stays ahead.
  let key (μ : Multiset ℕ) := toColex μ.toFinsupp
  have order (α β) :
      key α < key β ↔ ∃ v, (∀ w, v < w → α.count w = β.count w) ∧ α.count v < β.count v :=
    Finsupp.Colex.lt_iff
  have same {α β} : key α = key β ↔ α = β := by simp [key]
  rw [← sum_splits_halve key symm,
    ← dealt_start (g := fun α β => lowerHalf (key α) (key β) * g α β)]
  --> ⊢ … = dealt (fun α β => lowerHalf (key α) (key β) * g α β) (↑l) 0 0
  suffices ∀ last α β, key β ≤ key α → (∀ v ∈ l, (v ∈ β ↔ v = last) ∧ ∀ u, u ∈ α ∨ u ∈ β → v ≤ u) →
      ((deals word bound l last α β).map fun s => (if s.1 = s.2 then 1 else 2) * g s.1 s.2).sum =
        dealt (fun α β => lowerHalf (key α) (key β) * g α β) l α β from
    this last 0 0 le_rfl fun v mem => by simp [ne_of_mem_of_not_mem mem fresh]
  clear fresh
  induction sorted with intro last α β leads state
  --> α β : Multiset ℕ;  leads : key β ≤ key α
  --> state : ∀ v ∈ [], (v ∈ β ↔ v = last) ∧ ∀ (u : ℕ), u ∈ α ∨ u ∈ β → v ≤ u
  --> ⊢ (List.map … (deals word bound [] last α β)).sum = dealt … (↑[]) α β
  | nil => simp +contextual [deals, lowerHalf, leads.lt_iff_ne, same, eq_comm (a := β)]
  | @cons v l lower _ ih => ?_
  --> v : ℕ;  lower : ∀ a' ∈ l, v ≥ a'
  --> ih : ∀ (last : ℕ) (α β : Multiset ℕ), key β ≤ key α → (∀ v ∈ l, (v ∈ β ↔ v = last) ∧ ∀ (u : ℕ), u ∈ α ∨ u ∈ β → v ≤ u) → (List.map (fun s => (if s.1 = s.2 then 1 else 2) * g s.1 s.2) (deals word bound l last α β)).sum = dealt (fun α β => lowerHalf (key α) (key β) * g α β) (↑l) α β
  --> α β : Multiset ℕ;  leads : key β ≤ key α
  --> state : ∀ v_1 ∈ v :: l, (v_1 ∈ β ↔ v_1 = last) ∧ ∀ (u : ℕ), u ∈ α ∨ u ∈ β → v_1 ≤ u
  --> ⊢ (List.map … (deals word bound (v :: l) last α β)).sum = dealt … (↑(v :: l)) α β
  obtain ⟨⟨taken, high⟩, state⟩ := List.forall_mem_cons.1 state
  --> state : ∀ x ∈ l, (x ∈ β ↔ x = last) ∧ ∀ (u : ℕ), u ∈ α ∨ u ∈ β → x ≤ u;  taken : v ∈ β ↔ v = last
  --> high : ∀ (u : ℕ), u ∈ α ∨ u ∈ β → v ≤ u
  rw [deals, List.map_append, List.sum_append, ← Multiset.cons_coe, dealt_cons]
  --> ⊢ (List.map … (if v = last ∨ word (v ::ₘ α) ≤ bound then [] else deals word bound l last (v ::ₘ α) β)).sum + (List.map (fun s => (if s.1 = s.2 then 1 else 2) * g s.1 s.2) (if α = β ∨ word (v ::ₘ β) ≤ bound then [] else deals word bound l v α (v ::ₘ β))).sum = (if v ∈ β then 0 else dealt … (↑l) (v ::ₘ α) β) + dealt (fun α β => lowerHalf (key α) (key β) * g α β) (↑l) α (v ::ₘ β)
  congr 1 <;> split <;> rename_i out
  --> out : v = last ∨ word (v ::ₘ α) ≤ bound  ⊢ (List.map … []).sum = if v ∈ β then 0 else …
  · exact .symm <|
      ite_eq_left_iff.2 fun free => dealt_eq_zero fun a b _ _ => mul_eq_zero_of_right _ <|
      not_imp_comm.1 (large _ _ _) (out.resolve_left (mt taken.2 free)).not_gt
  --> out : ¬(v = last ∨ word (v ::ₘ α) ≤ bound)
  --> ⊢ (List.map … (deals word bound l last (v ::ₘ α) β)).sum = if v ∈ β then 0 else …
  · rw [ite_eq_right (by tauto)]
    --> ⊢ (List.map (fun s => (if s.1 = s.2 then 1 else 2) * g s.1 s.2) (deals word bound l last (v ::ₘ α) β)).sum = dealt (fun α β => lowerHalf (key α) (key β) * g α β) (↑l) (v ::ₘ α) β
    exact ih _ _ _ (leads.trans ((order ..).2 ⟨v, by clear * -; grind [Multiset.count_cons]⟩).le)
      (by clear * - lower state; /-> ⊢ ∀ v_1 ∈ l, (v_1 ∈ β ↔ v_1 = last) ∧ ∀ (u : ℕ), u ∈ v ::ₘ α ∨ u ∈ β → v_1 ≤ u -/ grind)
  --> out : α = β ∨ word (v ::ₘ β) ≤ bound  ⊢ (List.map … []).sum = …
  · refine .symm <| dealt_eq_zero fun a b eq free => mul_eq_zero.2 <| out.imp ?_ fun le =>
      (symm ..).trans (not_imp_comm.1 (large _ _ _) le.not_gt)
    --> a b : Multiset ℕ;  eq : a + b = ↑l;  free : ∀ v_1 ∈ a, v_1 ∉ v ::ₘ β
    --> ⊢ α = β → lowerHalf (key (α + a)) (key (v ::ₘ β + b)) = 0
    rintro rfl
    --> leads : key α ≤ key α
    --> state✝ : ∀ v_1 ∈ v :: l, (v_1 ∈ α ↔ v_1 = last) ∧ ∀ (u : ℕ), u ∈ α ∨ u ∈ α → v_1 ≤ u
    --> state : ∀ x ∈ l, (x ∈ α ↔ x = last) ∧ ∀ (u : ℕ), u ∈ α ∨ u ∈ α → x ≤ u;  taken : v ∈ α ↔ v = last
    --> high : ∀ (u : ℕ), u ∈ α ∨ u ∈ α → v ≤ u;  out : α = α ∨ word (v ::ₘ α) ≤ bound
    --> free : ∀ v_1 ∈ a, v_1 ∉ v ::ₘ α  ⊢ lowerHalf (key (α + a)) (key (v ::ₘ α + b)) = 0
    have low (w) (mem : w ∈ a ∨ w ∈ b) := lower w (Multiset.mem_coe.1 (eq ▸ Multiset.mem_add.2 mem))
    --> low : ∀ (w : ℕ), w ∈ a ∨ w ∈ b → v ≥ w
    have lt := (order (α + a) (v ::ₘ α + b)).2 ⟨v, by
      --> ⊢ (∀ (w : ℕ), v < w → Multiset.count w (α + a) = Multiset.count w (v ::ₘ α + b)) ∧ Multiset.count v (α + a) < Multiset.count v (v ::ₘ α + b)
      clear * - low free
      simp only [Multiset.count_add, Multiset.count_cons]
      --> ⊢ (∀ (w : ℕ), v < w → Multiset.count w α + Multiset.count w a = (Multiset.count w α + if w = v then 1 else 0) + Multiset.count w b) ∧ Multiset.count v α + Multiset.count v a < (Multiset.count v α + if True then 1 else 0) + Multiset.count v b
      grind [Multiset.count_eq_zero]⟩
    --> lt : key (α + a) < key (v ::ₘ α + b)
    simp only [lowerHalf, lt.not_gt, lt.ne', ite_false]
  --> out : ¬(α = β ∨ word (v ::ₘ β) ≤ bound)  ⊢ (List.map … (deals word bound l v α (v ::ₘ β))).sum = …
  refine ih _ _ _ (not_lt.1 fun lt => ?_) (by clear * - lower high; /-> ⊢ ∀ v_1 ∈ l, (v_1 ∈ v ::ₘ β ↔ v_1 = v) ∧ ∀ (u : ℕ), u ∈ α ∨ u ∈ v ::ₘ β → v_1 ≤ u -/ grind)
  --> lt : key α < key (v ::ₘ β)  ⊢ False
  obtain ⟨u, above, more⟩ := (order ..).1 (leads.lt_of_ne' (mt same.1 (not_or.1 out).1))
  --> u : ℕ;  above : ∀ (w : ℕ), u < w → Multiset.count w β = Multiset.count w α
  --> more : Multiset.count u β < Multiset.count u α
  obtain ⟨w, beyond, less⟩ := (order ..).1 lt
  --> w : ℕ;  beyond : ∀ (w_1 : ℕ), w < w_1 → Multiset.count w_1 α = Multiset.count w_1 (v ::ₘ β)
  --> less : Multiset.count w α < Multiset.count w (v ::ₘ β)
  simp only [← Multiset.count_pos, Multiset.count_cons] at high beyond less
  --> high : ∀ (u : ℕ), 0 < Multiset.count u α ∨ 0 < Multiset.count u β → v ≤ u
  --> beyond : ∀ (w_1 : ℕ), w < w_1 → Multiset.count w_1 α = Multiset.count w_1 β + if w_1 = v then 1 else 0
  --> less : Multiset.count w α < Multiset.count w β + if w = v then 1 else 0
  clear * - above more beyond less high
  grind only [above w, beyond u, high u, high w]

end Jellium.Flow

end Flow.Sorted

section Flow.Series

/-! # Polynomial functions of two variables

A certificate computes with their coefficients. Our identities are clearer for their values. -/

open Finset

namespace Jellium.Flow

variable {ι : Type*} {m n N : ℕ} {f g : ℝ → ℝ → ℝ} {c d : ℕ → ℕ → ℝ}

/-- A sum over two pairs of exponents, arranged by their totals. -/
theorem sum_by_totals (F : ℕ → ℕ → ℕ → ℕ → ℝ)
    (h : ∀ a b k l, F a b k l ≠ 0 → (a ≤ m ∧ b ≤ m) ∧ k ≤ n ∧ l ≤ n) :
    ∑ k ∈ range (m + n + 1), ∑ l ∈ range (m + n + 1), ∑ a ∈ range (k + 1), ∑ b ∈ range (l + 1),
      F a b (k - a) (l - b) = ∑ a ∈ range (m + 1), ∑ b ∈ range (m + 1),
        ∑ k ∈ range (n + 1), ∑ l ∈ range (n + 1), F a b k l := by
  simp only [sum_sigma']
  --> ⊢ ∑ x ∈ (range (m + n + 1)).sigma fun a => (range (m + n + 1)).sigma fun a_1 => (range (a + 1)).sigma fun a => range (a_1 + 1), F x.snd.snd.fst x.snd.snd.snd (x.fst - x.snd.snd.fst) (x.snd.fst - x.snd.snd.snd) = ∑ x ∈ (range (m + 1)).sigma fun a => (range (m + 1)).sigma fun a => (range (n + 1)).sigma fun a => range (n + 1), F x.fst x.snd.fst x.snd.snd.fst x.snd.snd.snd
  refine .symm <| sum_of_injOn (fun ⟨a, b, k, l⟩ => ⟨a + k, b + l, a, b⟩) (by grind [Set.InjOn])
    (by grind [Set.MapsTo]) (fun ⟨k, l, a, b⟩ mem => not_imp_comm.1 fun ne => ?_) (by simp)
  --> x✝ : (_ : ℕ) × (_ : ℕ) × (_ : ℕ) × ℕ;  k l a b : ℕ
  --> mem : ⟨k, ⟨l, ⟨a, b⟩⟩⟩ ∈ (range (m + n + 1)).sigma fun a => (range (m + n + 1)).sigma fun a_1 => (range (a + 1)).sigma fun a => range (a_1 + 1)
  --> ne : ¬F ⟨k, ⟨l, ⟨a, b⟩⟩⟩.snd.snd.fst ⟨k, ⟨l, ⟨a, b⟩⟩⟩.snd.snd.snd (⟨k, ⟨l, ⟨a, b⟩⟩⟩.fst - ⟨k, ⟨l, ⟨a, b⟩⟩⟩.snd.snd.fst) (⟨k, ⟨l, ⟨a, b⟩⟩⟩.snd.fst - ⟨k, ⟨l, ⟨a, b⟩⟩⟩.snd.snd.snd) = 0
  --> ⊢ ⟨k, ⟨l, ⟨a, b⟩⟩⟩ ∈ (fun x => match x with | ⟨a, ⟨b, ⟨k, l⟩⟩⟩ => ⟨a + k, ⟨b + l, ⟨a, b⟩⟩⟩) '' ↑((range (m + 1)).sigma …)
  exact ⟨⟨a, b, k - a, l - b⟩, by grind⟩

/-- The function `f` has the coefficients `c`, and at most the degree `n` in each variable. -/
structure HasSeries (n : ℕ) (f : ℝ → ℝ → ℝ) (c : ℕ → ℕ → ℝ) : Prop where
  le {k l} : c k l ≠ 0 → k ≤ n ∧ l ≤ n
  eq (s t) : f s t = ∑ k ∈ range (n + 1), ∑ l ∈ range (n + 1), c k l * s ^ k * t ^ l

namespace HasSeries

theorem congr (h : HasSeries n f c) (values : ∀ s t, f s t = g s t)
    (coeffs : ∀ k l, c k l = d k l) : HasSeries n g d :=
  funext₂ values ▸ funext₂ coeffs ▸ h

theorem zero : HasSeries n (fun _ _ => 0) fun _ _ => 0 := ⟨by simp, by simp⟩

protected theorem ite {P : Prop} [Decidable P] (h : P → HasSeries n f c) :
    HasSeries n (fun s t => if P then f s t else 0) fun k l => if P then c k l else 0 := by
  split_ifs with true
  --> true : P  ⊢ HasSeries n (fun s t => f s t) fun k l => c k l
  exacts [h true, zero]

theorem add (hf : HasSeries n f c) (hg : HasSeries n g d) :
    HasSeries n (fun s t => f s t + g s t) fun k l => c k l + d k l :=
  ⟨fun ne => Or.elim (by grind only) hf.le hg.le, by simp [hf.eq, hg.eq, add_mul, sum_add_distrib]⟩

theorem const_mul (h : HasSeries n f c) (a : ℝ) :
    HasSeries n (fun s t => a * f s t) fun k l => a * c k l :=
  ⟨fun ne => h.le (right_ne_zero_of_mul ne), by simp [h.eq, mul_sum, mul_assoc]⟩

theorem sum {I : Finset ι} {f : ι → ℝ → ℝ → ℝ} {c : ι → ℕ → ℕ → ℝ}
    (h : ∀ i ∈ I, HasSeries n (f i) (c i)) :
    HasSeries n (fun s t => ∑ i ∈ I, f i s t) fun k l => ∑ i ∈ I, c i k l := by
  induction I using cons_induction with
  --> h : ∀ i ∈ ∅, HasSeries n (f i) (c i)
  --> ⊢ HasSeries n (fun s t => ∑ i ∈ ∅, f i s t) fun k l => ∑ i ∈ ∅, c i k l
  | empty => exact zero
  | cons i I _ ih =>
    --> i : ι;  h✝ : i ∉ I
    --> ih : (∀ i ∈ I, HasSeries n (f i) (c i)) → HasSeries n (fun s t => ∑ i ∈ I, f i s t) fun k l => ∑ i ∈ I, c i k l
    --> h : ∀ i_1 ∈ cons i I h✝, HasSeries n (f i_1) (c i_1)
    --> ⊢ HasSeries n (fun s t => ∑ i ∈ cons i I h✝, f i s t) fun k l => ∑ i ∈ cons i I h✝, c i k l
    rw [forall_mem_cons] at h
    --> h : HasSeries n (f i) (c i) ∧ ∀ x ∈ I, HasSeries n (f x) (c x)
    simpa only [sum_cons] using h.1.add (ih h.2)

theorem scale (h : HasSeries n f c) (a b : ℝ) :
    HasSeries n (fun s t => f (a * s) (b * t)) fun k l => a ^ k * b ^ l * c k l :=
  ⟨fun ne => h.le (right_ne_zero_of_mul ne), fun s t => (h.eq _ _).trans (by congr! 2; /-> a✝¹ : x✝¹ ∈ range (n + 1);  a✝ : x✝ ∈ range (n + 1)  ⊢ c x✝¹ x✝ * (a * s) ^ x✝¹ * (b * t) ^ x✝ = a ^ x✝¹ * b ^ x✝ * c x✝¹ x✝ * s ^ x✝¹ * t ^ x✝ -/ ring)⟩

/-- Cauchy's product. -/
theorem mul (hf : HasSeries m f c) (hg : HasSeries n g d) (degree : m + n = N) :
    HasSeries N (fun s t => f s t * g s t) fun k l =>
      ∑ a ∈ range (k + 1), ∑ b ∈ range (l + 1), c a b * d (k - a) (l - b) := by
  have le {a b k l} (ne : c a b * d k l ≠ 0) := (mul_ne_zero_iff.1 ne).imp hf.le hg.le
  --> le : ∀ {a b k l : ℕ}, c a b * d k l ≠ 0 → (a ≤ m ∧ b ≤ m) ∧ k ≤ n ∧ l ≤ n
  refine ⟨fun ne => ?_, fun s t => ?_⟩
  --> ne : ∑ a ∈ range (k✝ + 1), ∑ b ∈ range (l✝ + 1), c a b * d (k✝ - a) (l✝ - b) ≠ 0  ⊢ k✝ ≤ N ∧ l✝ ≤ N
  · obtain ⟨a, -, ne⟩ := exists_ne_zero_of_sum_ne_zero ne
    --> a : ℕ;  ne : ∑ b ∈ range (l✝ + 1), c a b * d (k✝ - a) (l✝ - b) ≠ 0
    obtain ⟨b, -, ne⟩ := exists_ne_zero_of_sum_ne_zero ne
    --> b : ℕ;  ne : c a b * d (k✝ - a) (l✝ - b) ≠ 0
    have := le ne
    --> this : (a ≤ m ∧ b ≤ m) ∧ k✝ - a ≤ n ∧ l✝ - b ≤ n
    omega
  --> s t : ℝ
  --> ⊢ f s t * g s t = ∑ k ∈ range (N + 1), ∑ l ∈ range (N + 1), (∑ a ∈ range (k + 1), …) * s ^ k * t ^ l
  have totals := sum_by_totals (fun a b k l => c a b * d k l * s ^ (a + k) * t ^ (b + l))
    fun _ _ _ _ ne => le (left_ne_zero_of_mul (left_ne_zero_of_mul ne))
  --> totals : ∑ k ∈ range (m + n + 1), ∑ l ∈ range (m + n + 1), ∑ a ∈ range (k + 1), ∑ b ∈ range (l + 1), c a b * d (k - a) (l - b) * s ^ (a + (k - a)) * t ^ (b + (l - b)) = ∑ a ∈ range (m + 1), ∑ b ∈ range (m + 1), ∑ k ∈ range (n + 1), ∑ l ∈ range (n + 1), c a b * d k l * s ^ (a + k) * t ^ (b + l)
  simp +contextual only [degree, Nat.add_sub_cancel', ← mem_range_succ_iff] at totals
  --> totals : ∑ x ∈ range (N + 1), ∑ x_1 ∈ range (N + 1), ∑ x_2 ∈ range (x + 1), ∑ x_3 ∈ range (x_1 + 1), c x_2 x_3 * d (x - x_2) (x_1 - x_3) * s ^ x * t ^ x_1 = …
  simp only [hf.eq, sum_mul, totals]
  --> ⊢ ∑ x ∈ range (m + 1), ∑ i ∈ range (m + 1), c x i * s ^ x * t ^ i * g s t = ∑ a ∈ range (m + 1), ∑ b ∈ range (m + 1), ∑ k ∈ range (n + 1), ∑ l ∈ range (n + 1), c a b * d k l * s ^ (a + k) * t ^ (b + l)
  simp only [hg.eq, mul_sum]
  --> ⊢ ∑ x ∈ range (m + 1), ∑ x_1 ∈ range (m + 1), ∑ x_2 ∈ range (n + 1), ∑ i ∈ range (n + 1), c x x_1 * s ^ x * t ^ x_1 * (d x_2 i * s ^ x_2 * t ^ i) = …
  congr! 4
  --> a✝³ : x✝³ ∈ range (m + 1);  a✝² : x✝² ∈ range (m + 1);  a✝¹ : x✝¹ ∈ range (n + 1)
  --> a✝ : x✝ ∈ range (n + 1)
  --> ⊢ c x✝³ x✝² * s ^ x✝³ * t ^ x✝² * (d x✝¹ x✝ * s ^ x✝¹ * t ^ x✝) = c x✝³ x✝² * d x✝¹ x✝ * s ^ (x✝³ + x✝¹) * t ^ (x✝² + x✝)
  ring

end HasSeries

end Jellium.Flow

end Flow.Series

section Flow.Quartet

/-! # The mean of a product of four

Its diagrams have four vertices. Parseval's identity pairs them into two *duets*, and sums over the
*chord*, which is the monomial of the lines between those. If each factor has `N` terms, there are
about `N ^ 2` chords. But each diagram may choose among three pairings.

So give each variable a rank, which is high if it is rare. We pick one of a diagram's rarest lines
at random, and keep that inside a duet. Then we need only the chords that come from two terms which
share their rarest variable, and there are few of those.

```
p ─────── p'    Each edge carries a monomial.
║   ╲ ╱   ║
║    ╳    ║     The double ones lie inside the duets (p, q) and (p', q').
║   ╱ ╲   ║
q ─────── q'    The product of the other four is the chord.
```
-/

open Finset MvPolynomial

namespace Jellium.Flow

variable {σ γ : Type*} (rank : σ → ℕ) {S : Finset (Multiset σ)} {p q p' q' : MvPolynomial σ ℝ}

/-- Count the lines of one kind in the chords of all three pairings. Each line occurs twice, and it
also has two ends. -/
theorem sum_chord_counts (kind : σ → Prop) [DecidablePred kind] (p q p' q' : MvPolynomial σ ℝ) :
    letI N := scaleJets (σ := σ) (·.countP kind)
    mean (p * q * N (p' * q')) + mean (p * p' * N (q * q')) + mean (p * q' * N (q * p')) =
      mean (q * p' * q' * N p) + mean (p * p' * q' * N q) + mean (p * q * q' * N p') +
        mean (p * q * p' * N q') := by
  classical
  let s := p.vars ∪ q.vars ∪ p'.vars ∪ q'.vars
  have parts (P Q) (h : ∀ v ∉ s, pderiv v Q = 0) : mean (P * scaleJets (·.countP kind) Q) =
      mean (∑ v ∈ s with kind v, pderiv v Q * pderiv v P) := by
    rw [mul_comm, map_sum, ← mean_normalDiv_mul, normalDiv_pderiv kind (by grind only [mem_filter])]
  simp (disch := simp +contextual [s, pderiv_eq_zero_of_notMem_vars]) only
    [parts, ← map_add, ← sum_add_distrib, pderiv_mul]
  congr! 2
  --> x✝ : σ;  a✝ : x✝ ∈ {v ∈ s | kind v}  ⊢ (long)
  ring

/-- The terms whose variables have just the ranks `A`. -/
noncomputable def ofRanks (A : Multiset ℕ) : MvPolynomial σ ℝ →ₗ[ℝ] MvPolynomial σ ℝ :=
  scaleJets fun μ => if μ.map rank = A then 1 else 0

theorem Within.ranks_mem (h : Within S p) {μ} (ne : jet μ p ≠ 0) :
    μ.map rank ∈ S.image (.map rank) := mem_image_of_mem _ (h μ (derivs_ne_zero_of_jet ne))

/-- The share of the rarest lines that lie outside a chord with the ranks `M`, if the ends of all
the lines have the ranks `E`. -/
noncomputable def rareShare (E M : Multiset ℕ) : ℝ :=
  (E.count E.sup - 2 * M.count E.sup) / E.count E.sup

/-- The shares of the three pairings add up to one, unless there are no lines. -/
theorem mean_ofRanks_mul (A B A' B' : Multiset ℕ) :
    letI R := ofRanks rank
    letI K := scaleJets fun μ => rareShare (A + B + A' + B') (μ.map rank)
    mean (R A p * R B q * R A' p' * R B' q') =
      mean (R A p) * mean (R B q) * mean (R A' p') * mean (R B' q') +
      (mean (R A p * R B q * K (R A' p' * R B' q')) + mean (R A p * R A' p' * K (R B q * R B' q')) +
        mean (R A p * R B' q' * K (R B q * R A' p'))) := by
  classical
  set E := A + B + A' + B' with total
  --> ⊢ … = … + (mean (… * (scaleJets fun μ => rareShare E (Multiset.map rank μ)) …) + mean (… * (scaleJets fun μ => rareShare E (Multiset.map rank μ)) …) + mean (… * (scaleJets fun μ => rareShare E (Multiset.map rank μ)) …))
  have count (μ : Multiset σ) : μ.countP (E.sup = rank ·) = (μ.map rank).count E.sup := by
    rw [Multiset.count_map, Multiset.countP_eq_card_filter]
  -- Each factor has a fixed number of ends of the rarest lines.
  have eigen (A p) : scaleJets (·.countP (E.sup = rank ·)) (ofRanks rank A p) =
      (A.count E.sup : ℝ) • ofRanks rank A p := ext_jet (by simp +contextual [ofRanks, count])
  -- The share is linear in their number in the chord, so `sum_chord_counts` gives the total.
  have share (P) : scaleJets (fun μ => rareShare E (μ.map rank)) P = (E.count E.sup : ℝ)⁻¹ •
      ((E.count E.sup : ℝ) • P - (2 : ℝ) • scaleJets (·.countP (E.sup = rank ·)) P) :=
    ext_jet fun μ => by simp [rareShare, count]; /-> P : MvPolynomial σ ℝ;  μ : Multiset σ  ⊢ (↑(Multiset.count E.sup E) - 2 * ↑(Multiset.count E.sup (Multiset.map rank μ))) / ↑(Multiset.count E.sup E) * (jet μ) P = (↑(Multiset.count E.sup E))⁻¹ * (↑(Multiset.count E.sup E) * (jet μ) P - 2 * (↑(Multiset.count E.sup (Multiset.map rank μ)) * (jet μ) P)) -/ ring
  have own (A p) : mean (ofRanks rank A p) = if A = 0 then mean p else 0 := by
    rw [← jet_zero, ofRanks, jet_scaleJets]
    --> ⊢ (if Multiset.map rank 0 = A then 1 else 0) * (jet 0) p = if A = 0 then mean p else 0
    simp [eq_comm]
  have chords := sum_chord_counts (E.sup = rank ·) (ofRanks rank A p) (ofRanks rank B q)
    (ofRanks rank A' p') (ofRanks rank B' q')
  simp only [share, eigen, mul_smul_comm, mul_sub, map_smul, map_sub, smul_eq_mul] at chords ⊢
  by_cases bare : E = 0
  --> bare : E = 0  ⊢ (long)
  · have const (p) : ofRanks rank 0 p = C (mean p) :=
      ext_jet (by simp +contextual [ofRanks, jet_C])
    obtain ⟨⟨⟨rfl, rfl⟩, rfl⟩, rfl⟩ : ((A = 0 ∧ B = 0) ∧ A' = 0) ∧ B' = 0 := by simpa [E] using bare
    simp [bare, const, mul_assoc]
  --> bare : ¬E = 0  ⊢ (long)
  have pos : (E.count E.sup : ℝ) ≠ 0 := by simpa using multiset_sup_mem bare
  rw [show mean _ * mean _ * mean _ * mean _ = 0 by simp only [own]; /-> ⊢ ((((if A = 0 then mean p else 0) * if B = 0 then mean q else 0) * if A' = 0 then mean p' else 0) * if B' = 0 then mean q' else 0) = 0 -/ grind]
  have ends := congr((($total).count E.sup : ℝ))
  --> ends : ↑(Multiset.count E.sup E) = ↑(Multiset.count E.sup (A + B + A' + B'))  ⊢ (long)
  push_cast [Multiset.count_add] at ends
  --> ends : ↑(Multiset.count E.sup E) = ↑(Multiset.count E.sup A) + ↑(Multiset.count E.sup B) + ↑(Multiset.count E.sup A') + ↑(Multiset.count E.sup B')
  --> ⊢ (long)
  field_simp
  rw [ends]
  linear_combination (norm := ring_nf) 2 * chords

variable [DecidableEq σ]

/-- A diagram of a duet splits the chord between its two vertices, and has some lines of its own. -/
noncomputable def diagram (g : Multiset σ → Multiset σ → ℝ)
    (d : (Multiset σ × Multiset σ) × Multiset σ) : ℝ :=
  lineWeight d.1.1 * lineWeight d.1.2 * lineWeight d.2 * g (d.1.1 + d.2) (d.1.2 + d.2)

/-- What those vertices contribute. -/
noncomputable abbrev jets (p q : MvPolynomial σ ℝ) (α β : Multiset σ) : ℝ := jet α p * jet β q

/-- A weight that depends on the ranks of two factors is a weight on the diagrams of their duet. -/
theorem Within.sum_jet_mul (hp : Within S p) (hq : Within S q) (u : Multiset ℕ → ℝ) (μ) :
    ∑ A ∈ S.image (.map rank), ∑ B ∈ S.image (.map rank),
      u (A + B) * (lineWeight μ * jet μ (ofRanks rank A p * ofRanks rank B q)) =
        ∑ d ∈ splits μ ×ˢ S, u ((μ + d.2 + d.2).map rank) * diagram (jets p q) d := by
  have part (A) : Within S (ofRanks rank A p) := fun μ ne => (exists_jet_ne_zero ne).elim
    fun ν ne => hp μ (derivs_ne_zero_of_le (derivs_ne_zero_of_jet
      (right_ne_zero_of_mul (jet_scaleJets (μ + ν) ▸ ne))) le_self_add)
  simp only [jet_mul, lineWeight_mul_leibniz, (part _).pairing_eq, lineSum, mul_sum, sum_product]
  --> ⊢ ∑ x ∈ image (Multiset.map rank) S, ∑ x_1 ∈ image (Multiset.map rank) S, ∑ x_2 ∈ splits μ, ∑ i ∈ S, u (x + x_1) * (lineWeight x_2.1 * lineWeight x_2.2 * (lineWeight i * ((jet (x_2.1 + i)) ((ofRanks rank x) p) * (jet (x_2.2 + i)) ((ofRanks rank x_1) q)))) = ∑ x ∈ splits μ, ∑ x_1 ∈ S, u (Multiset.map rank (μ + x_1 + x_1)) * diagram (jets p q) (x, x_1)
  refine sum_comm_cycle.trans <| sum_congr rfl fun s mem =>
    sum_comm_cycle.trans <| sum_congr rfl fun ρ _ => ?_
  --> s : Multiset σ × Multiset σ;  mem : s ∈ splits μ;  ρ : Multiset σ;  x✝ : ρ ∈ S
  --> ⊢ ∑ x ∈ image (Multiset.map rank) S, ∑ y ∈ image (Multiset.map rank) S, u (x + y) * (lineWeight s.1 * lineWeight s.2 * (lineWeight ρ * ((jet (s.1 + ρ)) ((ofRanks rank x) p) * (jet (s.2 + ρ)) ((ofRanks rank y) q)))) = u (Multiset.map rank (μ + ρ + ρ)) * diagram (jets p q) (s, ρ)
  by_cases! zero : jet (s.1 + ρ) p = 0 ∨ jet (s.2 + ρ) q = 0
  --> zero : (jet (s.1 + ρ)) p = 0 ∨ (jet (s.2 + ρ)) q = 0
  · obtain zero | zero := zero <;> simp [ofRanks, diagram, jets, zero]
  --> zero : (jet (s.1 + ρ)) p ≠ 0 ∧ (jet (s.2 + ρ)) q ≠ 0
  rw [← mem_splits.1 mem, add_assoc, add_add_add_comm, Multiset.map_add]
  --> ⊢ … = u (Multiset.map rank (s.1 + ρ) + Multiset.map rank (s.2 + ρ)) * diagram (jets p q) (s, ρ)
  simp [-Multiset.map_add, -mem_image, ofRanks, diagram, jets, hp.ranks_mem rank zero.1,
    hq.ranks_mem rank zero.2, mul_assoc]

/-- The diagrams with the chord `μ` that choose to pair `p` with `q`. -/
noncomputable def pairedSum (S : Finset (Multiset σ)) (μ) (p q p' q' : MvPolynomial σ ℝ) :=
  ∑ d ∈ splits μ ×ˢ S, (∑ d' ∈ splits μ ×ˢ S,
    rareShare ((μ + d.2 + d.2).map rank + (μ + d'.2 + d'.2).map rank) (μ.map rank) *
      diagram (jets p' q') d') * diagram (jets p q) d

/-- Parseval's identity for one pairing, with its shares and with any weights on the chords. -/
theorem hasSum_pairedSum (w : Multiset σ → ℝ) (hp : Within S p) (hq : Within S q)
    (hp' : Within S p') (hq' : Within S q') :
    letI I := S.image (.map rank)
    HasSum (fun μ => w μ / lineWeight μ * pairedSum rank S μ p q p' q')
      (∑ A ∈ I, ∑ B ∈ I, ∑ A' ∈ I, ∑ B' ∈ I, mean (ofRanks rank A p * ofRanks rank B q *
        scaleJets w (scaleJets (fun μ => rareShare (A + B + (A' + B')) (μ.map rank))
          (ofRanks rank A' p' * ofRanks rank B' q')))) := by
  have parseval (P Q : MvPolynomial σ ℝ) :
      HasSum (fun μ => lineWeight μ * (jet μ P * jet μ Q)) (mean (P * Q)) :=
    (exists_within P).elim fun T hT => hT.mean_mul Q ▸ hasSum_sum_of_ne_finset_zero fun μ out => by
      --> P Q : MvPolynomial σ ℝ;  T : Finset (Multiset σ);  hT : Within T P;  μ : Multiset σ;  out : μ ∉ T
      --> ⊢ lineWeight μ * ((jet μ) P * (jet μ) Q) = 0
      simp [jet_apply, not_imp_comm.1 (hT μ) out]
  refine (hasSum_sum fun _ _ => hasSum_sum fun _ _ => hasSum_sum fun _ _ => hasSum_sum fun _ _ =>
    parseval _ _).congr_fun fun μ => ?_
  --> μ : Multiset σ
  --> ⊢ … = ∑ i ∈ image (Multiset.map rank) S, ∑ i_1 ∈ image (Multiset.map rank) S, ∑ i_2 ∈ image (Multiset.map rank) S, ∑ i_3 ∈ image (Multiset.map rank) S, lineWeight μ * ((jet μ) ((ofRanks rank i) p * (ofRanks rank i_1) q) * (jet μ) ((scaleJets w) ((scaleJets fun μ => rareShare (i + i_1 + (i_2 + i_3)) (Multiset.map rank μ)) ((ofRanks rank i_2) p' * (ofRanks rank i_3) q'))))
  rw [pairedSum, ← hp.sum_jet_mul rank hq fun E => ∑ d ∈ splits μ ×ˢ S,
    rareShare (E + (μ + d.2 + d.2).map rank) (μ.map rank) * diagram (jets p' q') d]
  --> ⊢ w μ / lineWeight μ * ∑ A ∈ image (Multiset.map rank) S, ∑ B ∈ image (Multiset.map rank) S, (∑ d ∈ splits μ ×ˢ S, rareShare (A + B + Multiset.map rank (μ + d.2 + d.2)) (Multiset.map rank μ) * diagram (jets p' q') d) * (lineWeight μ * (jet μ) ((ofRanks rank A) p * (ofRanks rank B) q)) = …
  simp only [← fun E => hp'.sum_jet_mul rank hq' (fun E' => rareShare (E + E') (μ.map rank)) μ,
    sum_mul, mul_sum, jet_scaleJets]
  congr! 4
  --> x✝³ : Multiset ℕ;  a✝³ : x✝³ ∈ image (Multiset.map rank) S;  x✝² : Multiset ℕ
  --> a✝² : x✝² ∈ image (Multiset.map rank) S;  x✝¹ : Multiset ℕ;  a✝¹ : x✝¹ ∈ image (Multiset.map rank) S
  --> x✝ : Multiset ℕ;  a✝ : x✝ ∈ image (Multiset.map rank) S  ⊢ (long)
  field [(lineWeight_pos μ).ne']

/-- The same, for all three pairings of the first four polynomials. -/
noncomputable def chordSum (S : Finset (Multiset σ)) (μ) (P : ℕ → MvPolynomial σ ℝ) :=
  pairedSum rank S μ (P 0) (P 1) (P 2) (P 3) + pairedSum rank S μ (P 0) (P 2) (P 1) (P 3) +
    pairedSum rank S μ (P 0) (P 3) (P 1) (P 2)

theorem chordSum_smul (μ) (c : ℕ → ℝ) (P : ℕ → MvPolynomial σ ℝ) :
    chordSum rank S μ (fun n => c n • P n) = (∏ n ∈ range 4, c n) * chordSum rank S μ P := by
  simp only [chordSum, pairedSum, diagram, jets, map_smul, smul_eq_mul, sum_mul, ← sum_add_distrib,
    mul_sum, prod_range_succ, prod_range_zero]
  congr! 2
  --> x✝¹ : (Multiset σ × Multiset σ) × Multiset σ;  a✝¹ : x✝¹ ∈ splits μ ×ˢ S
  --> x✝ : (Multiset σ × Multiset σ) × Multiset σ;  a✝ : x✝ ∈ splits μ ×ˢ S  ⊢ (long)
  ring

/-- **The mean of a product of four.** If some symmetries `F` keep the ranks, then any weights `w`
that fold Parseval's identity will also serve for the chords. -/
theorem hasSum_chordSum {G : Finset γ} {F : γ → MvPolynomial σ ℝ →ₐ[ℝ] MvPolynomial σ ℝ}
    {w : Multiset σ → ℝ} {P : ℕ → MvPolynomial σ ℝ} (hP : ∀ n, Within S (P n))
    (hF : ∀ g ∈ G, ∀ n, Within S (F g (P n)))
    (keep : ∀ g ∈ G, ∀ (u : Multiset ℕ → ℝ) p, scaleJets (fun μ => u (μ.map rank)) (F g p) =
      F g (scaleJets (fun μ => u (μ.map rank)) p))
    (fold : ∀ p q, ∑ g ∈ G, mean (F g p * scaleJets w (F g q)) = #G * mean (p * q)) :
    HasSum (fun μ => ∑ g ∈ G, w μ / lineWeight μ * chordSum rank S μ fun n => F g (P n))
      (#G * (mean (∏ n ∈ range 4, P n) - ∏ n ∈ range 4, mean (P n))) := by
  -- Fold each of the three pairings.
  have one (a b c d) := hasSum_sum fun g hg =>
    hasSum_pairedSum rank w (hF g hg a) (hF g hg b) (hF g hg c) (hF g hg d)
  have kept (g hg A p) : ofRanks rank A (F g p) = F g (ofRanks rank A p) :=
    keep g hg (if · = A then 1 else 0) p
  simp +contextual only [kept, ← map_mul, keep] at one
  simp only [sum_comm (s := G), fold, ← mul_sum _ _ (#G : ℝ)] at one
  -- Then split each factor by its ranks, and add up the shares.
  have pieces (n) : ∑ A ∈ S.image (.map rank), ofRanks rank A (P n) = P n := ext_jet fun μ => by
    --> n : ℕ;  μ : Multiset σ
    --> ⊢ (jet μ) (∑ A ∈ image (Multiset.map rank) S, (ofRanks rank A) (P n)) = (jet μ) (P n)
    simpa [ofRanks, -mem_image, eq_comm] using not_imp_comm.1 ((hP n).ranks_mem rank (μ := μ))
  generalize S.image (Multiset.map rank) = I at one pieces
  --> I : Finset (Multiset ℕ)
  --> one : ∀ (a b c d : ℕ), HasSum (fun b_1 => ∑ i ∈ G, w b_1 / lineWeight b_1 * pairedSum rank S b_1 ((F i) (P a)) ((F i) (P b)) ((F i) (P c)) ((F i) (P d))) (↑(#G) * ∑ i ∈ I, ∑ i_1 ∈ I, ∑ i_2 ∈ I, ∑ i_3 ∈ I, mean ((ofRanks rank i) (P a) * (ofRanks rank i_1) (P b) * (scaleJets fun μ => rareShare (i + i_1 + (i_2 + i_3)) (Multiset.map rank μ)) ((ofRanks rank i_2) (P c) * (ofRanks rank i_3) (P d))))
  --> pieces : ∀ (n : ℕ), ∑ A ∈ I, (ofRanks rank A) (P n) = P n
  convert ((one 0 1 2 3).add (one 0 2 1 3)).add (one 0 3 1 2) using 1
  --> ⊢ … = fun b => ∑ i ∈ G, w b / lineWeight b * pairedSum rank S b ((F i) (P 0)) ((F i) (P 1)) ((F i) (P 2)) ((F i) (P 3)) + ∑ i ∈ G, w b / lineWeight b * pairedSum rank S b ((F i) (P 0)) ((F i) (P 2)) ((F i) (P 1)) ((F i) (P 3)) + ∑ i ∈ G, w b / lineWeight b * pairedSum rank S b ((F i) (P 0)) ((F i) (P 3)) ((F i) (P 1)) ((F i) (P 2))
  · simp only [chordSum, mul_add, sum_add_distrib]
  rw [← mul_add, ← mul_add]
  refine congrArg _ (sub_eq_of_eq_add' ?_)
  conv_rhs => enter [2, 1, 2, 2, A]; rw [sum_comm]
  conv_rhs => enter [2, 2, 2, A]; rw [← sum_comm_cycle]
  trans ∑ A ∈ I, ∑ B ∈ I, ∑ A' ∈ I, ∑ B' ∈ I, mean
    (ofRanks rank A (P 0) * ofRanks rank B (P 1) * ofRanks rank A' (P 2) * ofRanks rank B' (P 3))
  --> ⊢ mean (∏ n ∈ range 4, P n) = ∑ A ∈ I, ∑ B ∈ I, ∑ A' ∈ I, ∑ B' ∈ I, mean ((ofRanks rank A) (P 0) * (ofRanks rank B) (P 1) * (ofRanks rank A') (P 2) * (ofRanks rank B') (P 3))
  · simp only [← map_sum, ← mul_sum, ← sum_mul, pieces, prod_range_succ, prod_range_zero, one_mul]
  simp only [mean_ofRanks_mul, sum_add_distrib]
  refine congrArg₂ _ ?_ (by congr! 5 <;> simp only [add_comm, add_left_comm])
  --> ⊢ ∑ x ∈ I, ∑ x_1 ∈ I, ∑ x_2 ∈ I, ∑ x_3 ∈ I, mean ((ofRanks rank x) (P 0)) * mean ((ofRanks rank x_1) (P 1)) * mean ((ofRanks rank x_2) (P 2)) * mean ((ofRanks rank x_3) (P 3)) = ∏ n ∈ range 4, mean (P n)
  simp only [← map_sum, ← mul_sum, ← sum_mul, pieces, prod_range_succ, prod_range_zero, one_mul]

end Jellium.Flow

end Flow.Quartet

/-! # Part 16. Reading the upper bound's certificate

The data describe a lattice, its tests and a trial state. The checker's tables bound their means.
-/

section Crystal.LatticeFacts

/-! # The crystal's lattice from its certificate

The data give the crystal's edges and spins. The checker names the nearby sites by numbers, which we
translate back into sites. -/

open Numerics
open scoped RealInnerProductSpace

namespace Jellium.Crystal

variable {d m n : ℕ} {r : ℝ} {i j : Site lattice_dim}

theorem nonneg_of_psd {M : ℕ → ℕ → ℝ} (h : psd d M) (x : Fin d → ℝ) :
    0 ≤ ∑ k : Fin d, ∑ l : Fin d, x k * M k l * x l := by
  simpa [Finset.sum_range] using h fun k => if hk : k < d then x ⟨k, hk⟩ else 0

/-- The assertions about the lattice. -/
structure LatticeFacts : Prop where
  dim : lattice_dim = 2 ∨ lattice_dim = 3
  lattice_volume_pos : 0 < lattice_volume
  spacing_pos : 0 < lattice_spacing
  spacing : ∀ j < lattice_dim, psd lattice_dim fun k l =>
    ∑ c ∈ .range lattice_dim, lattice_edge k c * lattice_edge l c - if k = j ∧
    l = j then lattice_spacing ^ 2 else 0
  leash : 0 < site_leash ∧ 2 * site_leash < site_reach

/-- The edges of the crystal's cell. -/
noncomputable def crystal (k : Fin d) : Point d := .toLp 2 fun l => lattice_edge k l

/-- The spins of the crystal. -/
def crystalSpin : Site d →+ ZMod 2 := spinPattern (lattice_flip ·)

/-- The number of a nearby site. -/
def siteNumber (i : Site lattice_dim) : ℕ := boxIndex site_box i

/-- The site that has the number `n`. -/
def numberedSite (n : ℕ) : Site lattice_dim := boxSite _ site_box n

/-- The sites within `r` of the origin, if `r < site_reach`. -/
noncomputable def siteBall (r : ℝ) : Finset (Site lattice_dim) :=
  {i ∈ box _ site_box | ‖sitePos crystal i‖ ≤ r}

theorem box_position_eq (m n : ℕ) (l : Fin lattice_dim) :
    box_position m n l = sitePos crystal (boxSite _ m n) l := by
  simp only [box_position, Finset.sum_range, sitePos_apply, boxSite, box_digit, Int.cast_sub,
    Int.cast_natCast]
  --> ⊢ ∑ i, (↑(n / (2 * m + 1) ^ ↑i % (2 * m + 1)) - ↑m) * lattice_edge ↑i ↑l = (∑ x, (↑(n / (2 * m + 1) ^ ↑x % (2 * m + 1)) - ↑m) • crystal x).ofLp l
  simp [crystal]

theorem box_distance_eq (m n : ℕ) :
    box_distance m n = ‖sitePos crystal (boxSite lattice_dim m n)‖ := by
  simp [box_distance, Finset.sum_range, box_position_eq, EuclideanSpace.norm_eq]

theorem site_position_eq (n : ℕ) (l : Fin lattice_dim) :
    site_position n l = sitePos crystal (numberedSite n) l :=
  box_position_eq ..

theorem site_distance_eq (n : ℕ) : site_distance n = ‖sitePos crystal (numberedSite n)‖ :=
  box_distance_eq ..

theorem siteNumber_numberedSite (h : n < site_count) : siteNumber (numberedSite n) = n :=
  boxIndex_boxSite h

theorem site_origin_eq : site_origin = siteNumber 0 := boxIndex_zero.symm

/-- How a certificate sums over a ball. -/
theorem sum_siteBall (r : ℝ) (f : ℕ → ℝ) :
    ∑ n ∈ .range site_count, (if site_distance n ≤ r then f n else 0) =
      ∑ i ∈ siteBall r, f (siteNumber i) := by
  rw [siteBall, Finset.sum_filter, sum_box]
  --> ⊢ … = ∑ n ∈ Finset.range ((2 * site_box + 1) ^ lattice_dim), if ‖(sitePos crystal) (boxSite lattice_dim site_box n)‖ ≤ r then f (siteNumber (boxSite lattice_dim site_box n)) else 0
  exact Finset.sum_congr rfl fun n hn => by
    --> n : ℕ;  hn : n ∈ Finset.range ((2 * site_box + 1) ^ lattice_dim)
    --> ⊢ (if site_distance n ≤ r then f n else 0) = …
    rw [site_distance_eq, ← numberedSite, siteNumber_numberedSite (Finset.mem_range.1 hn)]

/-- The site `i` is near enough to have a number. -/
def IsNumbered (i : Site lattice_dim) : Prop := i ∈ box _ site_box

theorem isNumbered_numberedSite (n : ℕ) : IsNumbered (numberedSite n) := boxSite_mem ..

theorem isNumbered_of_mem (h : i ∈ siteBall r) : IsNumbered i := (Finset.mem_filter.1 h).1

namespace IsNumbered

theorem zero : IsNumbered 0 := mem_box.2 (by simp)

theorem neg (h : IsNumbered i) : IsNumbered (-i) := mem_box.2 (by simpa using mem_box.1 h)

theorem lt (h : IsNumbered i) : siteNumber i < site_count := (boxSite_boxIndex h).1

theorem site_eq (h : IsNumbered i) : numberedSite (siteNumber i) = i := (boxSite_boxIndex h).2

theorem number_inj (hi : IsNumbered i) (hj : IsNumbered j) : siteNumber i = siteNumber j ↔ i = j :=
  ⟨fun h => by rw [← hi.site_eq, h, hj.site_eq], congrArg _⟩

theorem number_eq_origin (h : IsNumbered i) : siteNumber i = site_origin ↔ i = 0 :=
  site_origin_eq ▸ h.number_inj zero

theorem number_add (hi : IsNumbered i) (hj : IsNumbered j) (h : IsNumbered (i + j)) :
    siteNumber i + siteNumber j - site_origin = siteNumber (i + j) :=
  site_origin_eq ▸ Nat.sub_eq_of_eq_add (boxIndex_add hi hj h zero (by simp))

theorem number_sub (hi : IsNumbered i) (hj : IsNumbered j) (h : IsNumbered (i - j)) :
    siteNumber i + site_origin - siteNumber j = siteNumber (i - j) :=
  site_origin_eq ▸ Nat.sub_eq_of_eq_add (boxIndex_add hi zero h hj (by simp))

theorem number_neg (h : IsNumbered i) :
    siteNumber (-i) + siteNumber i = site_origin + site_origin :=
  site_origin_eq ▸ boxIndex_add h.neg h zero zero (by simp)

/-- A step leads to another site of the same spin, at most two leashes away. -/
theorem is_step (h : IsNumbered i) : site_is_step (siteNumber i) ≠ 0 ↔
    i ≠ 0 ∧ crystalSpin i = 0 ∧ ‖sitePos crystal i‖ ≤ 2 * site_leash := by
  have spin (n) :
      ↑(∑ k ∈ .range lattice_dim, lattice_flip k * (box_digit site_box n k + site_box)) =
        crystalSpin (numberedSite n) := by
    simp only [crystalSpin, spinPattern, AddMonoidHom.mk'_apply, numberedSite, boxSite, box_digit,
      Int.cast_sub, Int.cast_natCast, Finset.sum_range, CharTwo.sub_eq_add, Nat.cast_sum,
      Nat.cast_mul, Nat.cast_add]
  simp only [site_is_step, ← Nat.dvd_iff_mod_eq_zero, ← ZMod.natCast_eq_zero_iff, spin]
  --> ⊢ (if siteNumber i ≠ site_origin ∧ crystalSpin (numberedSite (siteNumber i)) = 0 ∧ site_distance (siteNumber i) ≤ 2 * site_leash then 1 else 0) ≠ 0 ↔ …
  simp [h.number_eq_origin, site_distance_eq, h.site_eq]

end IsNumbered

namespace LatticeFacts

variable (h : LatticeFacts)
include h

theorem dim_mem : lattice_dim ∈ Set.Icc 2 3 := by have := h.dim; /-> this : lattice_dim = 2 ∨ lattice_dim = 3 -/ grind

theorem volume_eq : cellVolume (crystal (d := lattice_dim)) = lattice_volume := by
  rcases h.dim with dim | dim <;> rw [lattice_volume, dim, cellVolume]
  --> dim : lattice_dim = 2
  --> ⊢ |(Matrix.of fun k l => (crystal k).ofLp l).det| = |if 2 = 2 then lattice_minor 0 1 else lattice_minor 0 1 * lattice_edge 2 2 + lattice_minor 1 2 * lattice_edge 0 2 + lattice_minor 2 0 * lattice_edge 1 2|
  · simp [Matrix.det_fin_two, crystal, lattice_minor]
  --> dim : lattice_dim = 3
  --> ⊢ |(Matrix.of fun k l => (crystal k).ofLp l).det| = |if 3 = 2 then lattice_minor 0 1 else lattice_minor 0 1 * lattice_edge 2 2 + lattice_minor 1 2 * lattice_edge 0 2 + lattice_minor 2 0 * lattice_edge 1 2|
  · simp [Matrix.det_fin_three, crystal, lattice_minor]
    ring_nf

theorem volume_pos : 0 < cellVolume (crystal (d := lattice_dim)) :=
  h.volume_eq ▸ h.lattice_volume_pos

/-- The planes of the lattice are at least `lattice_spacing` apart. -/
theorem le_norm_of_notMem_box (out : i ∉ box _ m) :
    (m + 1 : ℕ) * lattice_spacing ≤ ‖sitePos crystal i‖ := by
  obtain ⟨j, large⟩ := not_forall.1 (mt mem_box.2 out)
  --> j : Fin lattice_dim;  large : ¬|i j| ≤ ↑m
  have large : ((m + 1 : ℕ) : ℝ) ≤ |(i j : ℝ)| := mod_cast (by omega : (m + 1 : ℕ) ≤ |i j|)
  have gram (k l : Fin lattice_dim) :
      ∑ c ∈ .range lattice_dim, lattice_edge k c * lattice_edge l c = ⟪crystal l, crystal k⟫ :=
    Finset.sum_range _
  have := h.spacing_pos
  --> this : 0 < lattice_spacing
  grw [large]
  --> ⊢ |↑(i j)| * lattice_spacing ≤ ‖(sitePos crystal) i‖
  refine le_of_sq_le_sq ?_ (norm_nonneg _)
  --> ⊢ (|↑(i j)| * lattice_spacing) ^ 2 ≤ ‖(sitePos crystal) i‖ ^ 2
  rw [mul_pow, sq_abs, ← real_inner_self_eq_norm_sq, sitePos_apply, inner_sum]
  --> ⊢ ↑(i j) ^ 2 * lattice_spacing ^ 2 ≤ ∑ i_1, ⟪∑ k, ↑(i k) • crystal k, ↑(i i_1) • crystal i_1⟫
  simpa [gram, mul_sub, sub_mul, Fin.val_inj, ite_and, sum_inner, inner_smul_left, inner_smul_right,
    Finset.mul_sum, sq, mul_comm, mul_left_comm, mul_assoc] using
    nonneg_of_psd (h.spacing j j.2) (i ·)

theorem isNumbered (near : ‖sitePos crystal i‖ < site_reach) : IsNumbered i :=
  by_contra fun out => near.not_ge (h.le_norm_of_notMem_box out)

theorem mem_siteBall (hr : r < site_reach) : i ∈ siteBall r ↔ ‖sitePos crystal i‖ ≤ r :=
  Finset.mem_filter.trans (and_iff_right_of_imp fun le => h.isNumbered (le.trans_lt hr))

end LatticeFacts

end Jellium.Crystal

end Crystal.LatticeFacts

section Crystal.CavityFacts

/-! # The cavity's potential from its certificate

The checker adds up the Ewald sums of `Crystal.Cavity`. After that, a trial state need only bound
the repulsion of its near pairs, and two moments of a far one. -/

open Numerics MeasureTheory Real
open scoped RealInnerProductSpace

namespace Jellium.Crystal

/-- The assertions about the Ewald sums. -/
structure CavityFacts : Prop extends LatticeFacts where
  radius : cavity_inner ≤ cavity_radius ∧ cavity_radius < site_reach ∧ cavity_radius < cavity_cutoff
  wide : 0 < cavity_edge ∧ 0 < cavity_beta ∧ cavity_beta * cavity_edge ≤ π
  edges : ∀ k < lattice_dim, √(∑ l ∈ .range lattice_dim, lattice_edge k l ^ 2) ≤ cavity_edge
  signs : 0 ≤ cavity_quadratic ∧ 0 ≤ cavity_quartic
  curvature : psd lattice_dim fun k l =>
    (if k = l then cavity_quadratic - cavity_sum 1 else 0) - cavity_form 2 k l
  mixed : psd lattice_dim fun k l => (if k = l then cavity_mixed else 0) - cavity_form 4 k l

namespace CavityFacts

/-- A positive matrix bounds an anisotropic term by an isotropic one. -/
theorem form_le {j : ℕ} {c : ℝ}
    (h : psd lattice_dim fun k l => (if k = l then c else 0) - cavity_form j k l)
    (w : Point lattice_dim) : ∑ n ∈ .range (box_count cavity_box),
      cavity_coeff n j * ⟪sitePos crystal (boxSite _ cavity_box n), w⟫ ^ 2 ≤ c * ‖w‖ ^ 2 := by
  rw [EuclideanSpace.real_norm_sq_eq]
  --> ⊢ … ≤ c * ∑ i, w.ofLp i ^ 2
  simpa [cavity_form, mul_sub, sub_mul, Fin.val_inj, box_position_eq, PiLp.inner_apply, sq,
    Finset.mul_sum, Finset.sum_mul, Finset.sum_comm (γ := ℕ), mul_comm, mul_left_comm, mul_assoc]
    using nonneg_of_psd h w

variable (h : CavityFacts)
include h

/-- The checker's three numbers bound the potential in the cavity. -/
theorem isCavityBound : IsCavityBound crystal (siteBall cavity_radius) (2 * site_leash) fun w =>
    cavity_constant + (cavity_quadratic * ‖w‖ ^ 2 + cavity_quartic * ‖w‖ ^ 4) := by
  obtain ⟨inner, reach, cutoff⟩ := h.radius
  --> inner : cavity_inner ≤ cavity_radius;  reach : cavity_radius < site_reach
  --> cutoff : cavity_radius < cavity_cutoff
  have : 0 < cavity_inner := mul_pos two_pos h.leash.1
  have edges (k : Fin lattice_dim) : ‖crystal k‖ ≤ cavity_edge := by
    simpa [EuclideanSpace.norm_eq, Finset.sum_range, crystal] using h.edges k k.2
  refine (isCavityBound_polynomial (B' := box _ cavity_box)
    (r := cavity_cutoff) h.dim_mem.1 h.volume_pos edges h.wide.1 h.wide.2.1 h.wide.2.2
    (by linarith) inner (by linarith) (fun _ => h.mem_siteBall reach)
    (fun i out => (sub_add_cancel ..).trans_le (h.le_norm_of_notMem_box out))
    (by simp [mem_box])).mono fun w _ => ?_
  --> w : Point lattice_dim;  x✝ : ‖w‖ ≤ cavity_inner  ⊢ (long)
  have coeff (n j) :
      cavityCoeff cavity_beta cavity_inner cavity_radius (box_distance cavity_box n) j =
        cavity_coeff n j := by rcases j with _ | _ | _ | _ | j <;> rfl
  have rest : ewaldRest lattice_dim cavity_edge cavity_beta cavity_cutoff = cavity_rest := rfl
  have := add_le_add (form_le h.curvature w)
    (mul_le_mul_of_nonneg_right (form_le h.mixed w) (sq_nonneg ‖w‖))
  --> this : ∑ n ∈ Finset.range (box_count cavity_box), cavity_coeff n 2 * ⟪(sitePos crystal) (boxSite lattice_dim cavity_box n), w⟫ ^ 2 + (∑ n ∈ Finset.range (box_count cavity_box), cavity_coeff n 4 * ⟪(sitePos crystal) (boxSite lattice_dim cavity_box n), w⟫ ^ 2) * ‖w‖ ^ 2 ≤ (cavity_quadratic - cavity_sum 1) * ‖w‖ ^ 2 + cavity_mixed * ‖w‖ ^ 2 * ‖w‖ ^ 2
  --> ⊢ (long)
  simp only [sum_box, ← box_distance_eq, coeff, rest, Finset.sum_add_distrib, ← Finset.sum_mul,
    h.volume_eq, cavity_constant, cavity_quartic, cavity_sum, box_count] at this ⊢
  --> this : ∑ n ∈ Finset.range ((2 * cavity_box + 1) ^ lattice_dim), … + (∑ n ∈ Finset.range ((2 * cavity_box + 1) ^ lattice_dim), …) * ‖w‖ ^ 2 ≤ (cavity_quadratic - ∑ n ∈ Finset.range ((2 * cavity_box + 1) ^ lattice_dim), cavity_coeff n 1) * ‖w‖ ^ 2 + cavity_mixed * ‖w‖ ^ 2 * ‖w‖ ^ 2
  --> ⊢ (long)
  linarith

theorem lt_norm {i : Site lattice_dim} (out : i ∉ siteBall cavity_radius) :
    cavity_radius < ‖sitePos crystal i‖ :=
  not_le.1 (mt (h.mem_siteBall h.radius.2.1).2 out)

/-- The potential energy per site of any trial state, from its near pairs and its far moments. -/
theorem potentialLe {Ω : Type*} [MeasurableSpace Ω] {P : Measure Ω}
    {u : Ω → Site lattice_dim → Point lattice_dim} {near far : ℝ} (q : ℝ)
    (repulsion : MeanLe P (fun ω =>
      ∑ i ∈ (siteBall cavity_radius).erase 0, coulombKernel (bond crystal i (u ω))) near)
    (moments : ∀ i, cavity_radius < ‖sitePos crystal i‖ → MeanLe P (fun ω =>
      cavity_quadratic * ‖u ω i - u ω 0‖ ^ 2 + cavity_quartic * ‖u ω i - u ω 0‖ ^ 4) far) :
    PotentialLe P u crystal (siteBall cavity_radius) site_leash q
      ((near + q ^ 2 * cavity_constant + far) / 2) :=
  have ⟨_, _⟩ := h.signs
  ⟨_, _, _, _, by fun_prop, fun _ => by dsimp; positivity, h.isCavityBound, repulsion,
    fun i out => moments i (h.lt_norm out), le_rfl⟩

end CavityFacts

end Jellium.Crystal

end Crystal.CavityFacts

section Crystal.CornerFacts

/-! # The tests of corners from their certificate

The data list some linear tests, and the checker finds two that contradict each other at each corner
of `Crystal.Corners`. So together they exclude every exchange. Only the likeliest swap is left to a
test of another kind. -/

open Numerics Finset
open scoped RealInnerProductSpace

namespace Jellium.Crystal

variable {n r t : ℕ} {p : ℕ → Site lattice_dim} {v w : Site lattice_dim → Point lattice_dim}

/-- The assertions about the tests. -/
structure CornerFacts : Prop extends LatticeFacts where
  sites : ∀ t < test_count, ∀ k < test_length t,
    test_site t k < site_count ∧ 2 * site_leash + site_distance (test_site t k) < site_reach ∧
      test_arrow t k < site_count ∧ site_distance (test_arrow t k) < site_reach
  distinct : ∀ t < test_count, test_site t (test_length t - 1) = site_origin ∧
    ∀ k < test_length t, ∀ l < test_length t, k = l ∨ test_site t k ≠ test_site t l
  corners : ∀ a < site_count, walk_open a = 0 ∨ ∀ b < site_count, walk_open b = 0 ∨
    lattice_spacing < site_position a 0 + site_position b 0 ∨ ∀ c < site_count, walk_open c = 0 ∨
      site_position b 0 + site_position c 0 < -lattice_spacing ∨
        corner_conflicts a b + corner_conflicts b c + walk_conflicts 3 a b c ≠ 0

/-- Negative if the displacements `v` pass test `t`. -/
noncomputable def testValue (t : ℕ) (v : Site lattice_dim → Point lattice_dim) : ℝ :=
  ∑ k ∈ range (test_length t),
    ⟪-sitePos crystal (numberedSite (test_arrow t k)), v (numberedSite (test_site t k))⟫ -
      test_margin t

/-- Both stay within the leash and pass all the tests, and they don't differ by the swap. -/
def BothPass (v w : Site lattice_dim → Point lattice_dim) : Prop :=
  ‖v 0‖ ≤ site_leash ∧ ‖w 0‖ ≤ site_leash ∧
    ((∀ t < test_count, testValue t v < 0) ∧ ∀ t < test_count, testValue t w < 0) ∧
      bond crystal (numberedSite swap_site) v + bond crystal (numberedSite swap_site) w ≠ 0

/-- The number of step `k`. -/
abbrev stepNumber (p : ℕ → Site lattice_dim) (k : ℕ) : ℕ := siteNumber (p (k + 1) - p k)

theorem numberedSite_opposite {m : ℕ} (h : m + n = 2 * site_origin) :
    numberedSite m = -numberedSite n := by
  have odd : Odd site_count := (odd_two_mul_add_one _).pow
  have hn : n < site_count := by grind [site_origin]
  have num := isNumbered_numberedSite n
  --> num : IsNumbered (numberedSite n)
  rw [← num.neg.site_eq]
  --> ⊢ numberedSite m = numberedSite (siteNumber (-numberedSite n))
  exact congrArg _ (by linarith [num.number_neg, siteNumber_numberedSite hn])

theorem IsWalk.short (walk : IsWalk crystal crystalSpin v w BothPass p) (k : ℕ) :
    ‖sitePos crystal (p (k + 1) - p k)‖ ≤ 2 * site_leash := by
  rw [walk.step_eq, two_mul]
  --> ⊢ ‖w (p k) - v (p (k + 1))‖ ≤ site_leash + site_leash
  simpa using norm_sub_le_of_le (walk.passes k).2.1 (walk.passes (k + 1)).1

namespace CornerFacts

variable (h : CornerFacts)
include h

/-- Each test is linear, and `test_gradient` is the square of its gradient. -/
theorem isObservable (ht : t < test_count) :
    IsObservable (box _ site_box) (testValue t) (test_gradient t) := by
  refine (congrArg (IsObservable _ _) (sum_congr rfl fun k hk => ?_)).mp
    (isObservable_linear (fun k _ => isNumbered_numberedSite (test_site t k)) _ _)
  --> k : ℕ;  hk : k ∈ range (test_length t)
  --> ⊢ (∑ l ∈ range (test_length t), if numberedSite (test_site t k) = numberedSite (test_site t l) then ⟪-(sitePos crystal) (numberedSite (test_arrow t k)), -(sitePos crystal) (numberedSite (test_arrow t l))⟫ else 0) = site_distance (test_arrow t k) ^ 2
  rw [sum_eq_single_of_mem k hk fun l hl ne => ite_eq_right fun eq => ?_]
  --> ⊢ (if numberedSite (test_site t k) = numberedSite (test_site t k) then ⟪…, -(sitePos crystal) (numberedSite (test_arrow t k))⟫ else 0) = site_distance (test_arrow t k) ^ 2
  · simp [site_distance_eq]
  --> l : ℕ;  hl : l ∈ range (test_length t);  ne : l ≠ k
  --> eq : numberedSite (test_site t k) = numberedSite (test_site t l)  ⊢ False
  rw [mem_range] at hk hl
  --> hk : k < test_length t;  hl : l < test_length t
  exact ((h.distinct t ht).2 k hk l hl).resolve_left ne.symm (injOn_boxSite
    (mem_range.2 (h.sites t ht k hk).1) (mem_range.2 (h.sites t ht l hl).1) eq)

/-- If a route follows some sites, then one of them makes that very test. -/
theorem route_lt (hr : r / 2 < test_count) (length : test_length (r / 2) = n + 1)
    (short : ∀ k, ‖sitePos crystal (p (k + 1) - p k)‖ ≤ 2 * site_leash)
    (follows : ∀ k < n, route_site r (k + 1) = route_site r k + stepNumber p k - site_origin)
    (passes : ∀ k, testValue (r / 2) (fun i => v (p k + i)) < 0) :
    ∑ k ∈ range (n + 1), ⟪-sitePos crystal (numberedSite (route_arrow r k)), v (p k)⟫ <
      test_margin (r / 2) := by
  have term (k) (le : k ≤ n) : route_term r k ≤ n ∧ route_term r (route_term r k) = k := by
    simp only [route_term, length]
    --> ⊢ (if r % 2 = 0 then k else n + 1 - 1 - k) ≤ n ∧ (if r % 2 = 0 then if r % 2 = 0 then k else n + 1 - 1 - k else n + 1 - 1 - if r % 2 = 0 then k else n + 1 - 1 - k) = k
    split_ifs <;> omega
  obtain ⟨shift, site⟩ : ∃ shift, ∀ k ≤ n, numberedSite (route_site r k) = p k + shift := by
    refine ⟨numberedSite (route_site r 0) - p 0, Nat.rec (by simp) fun k ih le => ?_⟩
    --> k : ℕ;  ih : k ≤ n → numberedSite (route_site r k) = p k + (numberedSite (route_site r 0) - p 0)
    --> le : k.succ ≤ n
    --> ⊢ numberedSite (route_site r k.succ) = p k.succ + (numberedSite (route_site r 0) - p 0)
    obtain ⟨lt, near, -⟩ := h.sites _ hr (route_term r k) (by have := term k; /-> this : k ≤ n → route_term r k ≤ n ∧ route_term r (route_term r k) = k  ⊢ route_term r k < test_length (r / 2) -/ omega)
    --> lt : test_site (r / 2) (route_term r k) < site_count
    --> near : 2 * site_leash + site_distance (test_site (r / 2) (route_term r k)) < site_reach
    rw [← route_site] at lt near
    --> lt : route_site r k < site_count;  near : 2 * site_leash + site_distance (route_site r k) < site_reach
    have sum : IsNumbered (numberedSite (route_site r k) + (p (k + 1) - p k)) := h.isNumbered <| by
      --> ⊢ ‖(sitePos crystal) (numberedSite (route_site r k) + (p (k + 1) - p k))‖ < site_reach
      grw [map_add, norm_add_le, short]
      --> ⊢ ‖(sitePos crystal) (numberedSite (route_site r k))‖ + 2 * site_leash < site_reach
      rwa [← site_distance_eq, add_comm]
    rw [follows k le, ← siteNumber_numberedSite lt, (isNumbered_numberedSite _).number_add
      (h.isNumbered ((short k).trans_lt h.leash.2)) sum, sum.site_eq, ih (by omega)]
    --> ⊢ p k + … + (p (k + 1) - p k) = p k.succ + (numberedSite (route_site r 0) - p 0)
    abel
  have last : test_site (r / 2) n = site_origin := by simpa [length] using (h.distinct _ hr).1
  have anchor := site _ (term n le_rfl).1
  --> anchor : numberedSite (route_site r (route_term r n)) = p (route_term r n) + shift
  rw [route_site, (term n le_rfl).2, last, site_origin_eq, IsNumbered.zero.site_eq] at anchor
  --> anchor : 0 = p (route_term r n) + shift
  refine lt_of_eq_of_lt ?_ (sub_neg.1 (passes (route_term r n)))
  --> ⊢ … = ∑ k ∈ range (test_length (r / 2)), ⟪-(sitePos crystal) (numberedSite (test_arrow (r / 2) k)), (fun i => v (p (route_term r n) + i)) (numberedSite (test_site (r / 2) k))⟫
  refine sum_nbij' (route_term r) (route_term r) ?_ ?_ ?_ ?_ ?_ <;>
    simp +contextual [length, term, ← route_site.eq_1, site, add_left_comm _ _ shift, ← anchor,
      route_arrow]

section Walk

variable (walk : IsWalk crystal crystalSpin v w BothPass p)
include walk

theorem isNumbered_step (k : ℕ) : IsNumbered (p (k + 1) - p k) :=
  h.isNumbered ((walk.short k).trans_lt h.leash.2)

/-- **No two tests conflict along a walk** whose sites pass them. -/
theorem walk_conflicts_eq {a b c : ℕ} (steps : ∀ k ≤ n, walk_step a b c k = stepNumber p k) :
    walk_conflicts (n + 1) a b c = 0 := by
  simp only [walk_conflicts, sum_eq_zero_iff, mem_range, Ne.ite_eq_left_iff zero_ne_one,
    Ne.ite_eq_right_iff one_ne_zero]
  rintro r hr s hs ⟨lr, ls, starts, ends, opposite, room⟩
  --> r : ℕ;  hr : r < 2 * test_count;  s : ℕ;  hs : s < 2 * test_count;  lr : test_length (r / 2) = n + 1
  --> ls : test_length (s / 2) = n + 1
  --> starts : ∀ i < n + 1 - 1, route_site r (i + 1) = route_site r i + walk_step a b c (i + 0) - site_origin
  --> ends : ∀ i < n + 1 - 1, route_site s (i + 1) = route_site s i + walk_step a b c (i + 1) - site_origin
  --> opposite : ∀ i < n + 1, route_arrow r i + route_arrow s i = 2 * site_origin
  --> room : test_margin (r / 2) + test_margin (s / 2) ≤ ∑ k ∈ range (n + 1), ∑ l ∈ range lattice_dim, site_position (walk_step a b c k) l * site_position (route_arrow s k) l
  --> ⊢ False
  apply Nat.div_lt_of_lt_mul at hr
  --> hr : r / 2 < test_count
  apply Nat.div_lt_of_lt_mul at hs
  --> hs : s / 2 < test_count
  have after := h.route_lt hr lr walk.short (fun k lt => steps k lt.le ▸ starts k lt)
    fun k => (walk.passes k).2.2.1.2 _ hr
  --> after : ∑ k ∈ range (n + 1), ⟪-(sitePos crystal) (numberedSite (route_arrow r k)), w (p k)⟫ < test_margin (r / 2)
  have before := h.route_lt (p := fun k => p (k + 1)) hs ls (fun _ => walk.short _)
    (fun k lt => by rw [ends k lt, steps _ lt]) fun k => (walk.passes _).2.2.1.1 _ hs
  --> before : ∑ k ∈ range (n + 1), ⟪-(sitePos crystal) (numberedSite (route_arrow s k)), v (p (k + 1))⟫ < test_margin (s / 2)
  refine ((add_lt_add after before).trans_le room).ne
    (sum_add_distrib.symm.trans (sum_congr rfl fun k hk => ?_))
  --> k : ℕ;  hk : k ∈ range (n + 1)
  --> ⊢ ⟪-(sitePos crystal) (numberedSite (route_arrow r k)), w (p k)⟫ + ⟪-(sitePos crystal) (numberedSite (route_arrow s k)), v (p (k + 1))⟫ = ∑ l ∈ range lattice_dim, site_position (walk_step a b c k) l * site_position (route_arrow s k) l
  rw [mem_range] at hk
  --> hk : k < n + 1
  rw [numberedSite_opposite (opposite k hk), steps k (by omega), map_neg, neg_neg,
    inner_neg_left, ← sub_eq_add_neg, ← inner_sub_right, ← walk.step_eq, sum_range]
  --> ⊢ ⟪…, (sitePos crystal) (p (k + 1) - p k)⟫ = ∑ i, site_position (stepNumber p k) ↑i * site_position (route_arrow s k) ↑i
  simp only [site_position_eq, (h.isNumbered_step walk k).site_eq]
  --> ⊢ … = ∑ x, ((sitePos crystal) (p (k + 1) - p k)).ofLp x * ((sitePos crystal) (numberedSite (route_arrow s k))).ofLp x
  rfl

theorem corner_conflicts_eq : corner_conflicts (stepNumber p 0) (stepNumber p 1) = 0 := by
  refine (ite_eq_right fun ⟨back, swap⟩ => ?_).trans
    (h.walk_conflicts_eq walk fun k le => by interval_cases k <;> rfl)
  --> x✝ : stepNumber p 0 + stepNumber p 1 = 2 * site_origin ∧ (stepNumber p 0 = swap_site ∨ stepNumber p 1 = swap_site)
  --> back : stepNumber p 0 + stepNumber p 1 = 2 * site_origin
  --> swap : stepNumber p 0 = swap_site ∨ stepNumber p 1 = swap_site  ⊢ False
  have num := h.isNumbered_step walk
  --> num : ∀ (k : ℕ), IsNumbered (p (k + 1) - p k)
  replace back := (numberedSite_opposite back).symm
  --> back : -numberedSite (stepNumber p 1) = numberedSite (stepNumber p 0)
  rw [(num 0).site_eq, (num 1).site_eq, neg_sub, sub_right_inj] at back
  --> back : p (1 + 1) = p 0
  obtain ⟨k, hk, swap⟩ : ∃ k < 2, stepNumber p k = swap_site :=
    swap.elim (⟨0, two_pos, ·⟩) (⟨1, one_lt_two, ·⟩)
  exact (walk.passes k).2.2.2 (by rw [← swap, (num k).site_eq, walk.bond_add back hk])

end Walk

/-- No exchange relates two configurations that both pass. -/
theorem separates : Separates crystal crystalSpin BothPass := by
  let x : Fin lattice_dim := ⟨0, two_pos.trans_le h.dim_mem.1⟩
  refine separates_of_corners (sitePos crystal · x) fun v w p walk down up => ?_
  --> v w : Site lattice_dim → Point lattice_dim;  p : ℕ → Site lattice_dim
  --> walk : IsWalk crystal (⇑crystalSpin) v w BothPass p
  --> down : ((sitePos crystal) (p 2)).ofLp x ≤ ((sitePos crystal) (p 0)).ofLp x
  --> up : ((sitePos crystal) (p 1)).ofLp x ≤ ((sitePos crystal) (p 3)).ofLp x  ⊢ False
  have num := h.isNumbered_step walk
  --> num : ∀ (k : ℕ), IsNumbered (p (k + 1) - p k)
  have possible (k) : walk_open (stepNumber p k) ≠ 0 := (Ne.ite_ne_right_iff one_ne_zero).2
    ⟨(num k).is_step.2 ⟨sub_ne_zero.2 (walk.ne k), by simp [walk.spin_eq], walk.short k⟩,
      h.walk_conflicts_eq (walk.drop k) fun k le => by interval_cases k; /-> k✝ k : ℕ;  le : 0 ≤ 0  ⊢ walk_step (stepNumber p k✝) (stepNumber p k✝) (stepNumber p k✝) 0 = stepNumber (fun k => p (k✝ + k)) 0 -/ rfl⟩
  have rise (k) : site_position (stepNumber p k) 0 =
      sitePos crystal (p (k + 1)) x - sitePos crystal (p k) x :=
    (site_position_eq _ x).trans (by simp [(num k).site_eq])
  have corners := h.corners
  --> corners : ∀ a < site_count, walk_open a = 0 ∨ ∀ b < site_count, walk_open b = 0 ∨ lattice_spacing < site_position a 0 + site_position b 0 ∨ ∀ c < site_count, walk_open c = 0 ∨ site_position b 0 + site_position c 0 < -lattice_spacing ∨ corner_conflicts a b + corner_conflicts b c + walk_conflicts 3 a b c ≠ 0
  simp only [or_iff_not_imp_left, not_lt, Ne, Nat.add_eq_zero_iff] at corners
  --> corners : ∀ a < site_count, ¬walk_open a = 0 → ∀ b < site_count, ¬walk_open b = 0 → … ≤ lattice_spacing → ∀ c < site_count, ¬walk_open c = 0 → -lattice_spacing ≤ … → ¬((corner_conflicts a b = 0 ∧ corner_conflicts b c = 0) ∧ walk_conflicts 3 a b c = 0)
  refine corners _ (num 0).lt (possible 0) _ (num 1).lt (possible 1) ?_ _ (num 2).lt (possible 2) ?_
    ⟨⟨h.corner_conflicts_eq walk, h.corner_conflicts_eq (walk.drop 1)⟩,
      h.walk_conflicts_eq walk fun k le => by interval_cases k <;> rfl⟩ <;>
    linarith [rise 0, rise 1, rise 2, h.spacing_pos]

end CornerFacts

end Jellium.Crystal

end Crystal.CornerFacts

section Crystal.LooseFacts

/-! # The upper bound with loose particles from its certificate

This completes the part of the upper bound that doesn't depend on the trial state. -/

open Numerics MeasureTheory Real

namespace Jellium.Crystal

/-- The assertions that loose particles need. -/
structure LooseFacts : Prop extends CavityFacts where
  corners : CornerFacts
  flat : lattice_dim = 2 ∧ 1 ≤ site_leash

namespace LooseFacts

variable (h : LooseFacts) {Ω : Type*} [MeasurableSpace Ω] {P : Measure Ω}
include h

theorem price_nonneg : 0 ≤ loose_price := div_nonneg (by norm_num) h.lattice_volume_pos.le

/-- **The upper bound** from any trial state on the certificate's lattice, whose sites are
independent beyond the cavity. -/
theorem energyBelow [IsProbabilityMeasure P] {u : Ω → Site lattice_dim → Point lattice_dim}
    {D : Set (Site lattice_dim)} {e : Fin 2 → Point 2} {cost : ℕ → ℝ} {κ S T p q V b : ℝ} {f}
    (state : IsCrystalState P u D T) (hD : ∀ i ∈ D, ‖sitePos crystal i‖ ≤ cavity_radius)
    (rare : P.real {ω | site_leash - 1 < ‖u ω 0‖} ≤ p) (hκ : 0 ≤ κ)
    (fines : ∀ t < test_count, 0 < test_gradient t ∧ MeanLe P (fun ω =>
      fine (5 / 16 * κ ^ 2) loose_price κ (testValue t (u ω) / √(test_gradient t))) (cost t))
    (swap : letI i := numberedSite swap_site
      Fines (box _ site_box) (fun v w => bond crystal i v + bond crystal i w ≠ 0) f loose_price)
    (hS : MeanLe P (fun ω => f (u ω)) S)
    (hV : PotentialLe P u crystal (siteBall cavity_radius) site_leash q V)
    (he : 0 < cellVolume e) (hq : q = lattice_volume / cellVolume e) (spare : 0 < 1 - p - q)
    (hb : (T + (5 / 4 * p + (∑ t ∈ .range test_count, cost t + S)) + V) / q < b) :
    EnergyBelow e (· / 2) b := by
  -- The certificate's dimension is a variable, which we know to be two.
  revert e
  --> ⊢ ∀ {e : Fin 2 → Point 2}, 0 < cellVolume e → q = lattice_volume / cellVolume e → EnergyBelow e (fun x => x / 2) b
  rw [show (∀ {e : Fin 2 → Point 2}, _) = _ from congrArg (fun d => ∀ e : Fin d → Point d,
    0 < cellVolume e → q = lattice_volume / cellVolume e → EnergyBelow e (· / 2) b)
    h.flat.1.symm]
  --> ⊢ ∀ (e : Fin lattice_dim → Point lattice_dim), …
  intro e he hq
  --> e : Fin lattice_dim → Point lattice_dim
  have denser : lattice_volume ≤ cellVolume e :=
    (div_le_one he).1 (by linarith [measureReal_nonneg.trans rare])
  obtain rfl : q = filling crystal e := by rwa [filling, h.volume_eq]
  have := h.lattice_volume_pos
  --> this : 0 < lattice_volume
  have tests := Enforces.all fun t ht =>
    (h.corners.isObservable (Finset.mem_range.1 ht)).enforces_neg
      (div_nonneg hκ (sqrt_nonneg (test_gradient t)))
  --> tests : Enforces (box lattice_dim site_box) (fun v w => ∀ t ∈ Finset.range test_count, testValue t v < 0) (fun x => ∑ t ∈ Finset.range test_count, kick (κ / √(test_gradient t)) (testValue t x) * test_gradient t) fun x => ∑ t ∈ Finset.range test_count, alarm (κ / √(test_gradient t)) (testValue t x)
  simp only [Finset.mem_range] at tests
  --> tests : Enforces (box lattice_dim site_box) (fun v w => ∀ t < test_count, testValue t v < 0) … …
  simp only [← Finset.mem_range] at fines
  --> fines : ∀ t ∈ Finset.range test_count, …
  obtain ⟨c, l, swap, le⟩ := swap
  --> c l : (Site lattice_dim → Point lattice_dim) → ℝ;  swap : Enforces (box lattice_dim site_box) … c l
  --> le : ∀ (v : Site lattice_dim → Point lattice_dim), c v + loose_price * l v ≤ f v
  refine state.energyBelow_loose (price := loose_price) (f := fun v => ∑ t ∈ .range test_count,
      fine (5 / 16 * κ ^ 2) loose_price κ (testValue t v / √(test_gradient t)) + f v)
    h.flat.1 h.volume_pos he h.flat.2 rare (sub_pos.1 spare)
    ⟨_, _, (tests.imp fun _ _ => And.intro).and swap, fun v => ?_⟩ IsNumbered.zero
    h.corners.separates (by unfold loose_price; gcongr) (.add (.sum (fines · · |>.2)) hS)
    (fun i hi => (h.mem_siteBall h.radius.2.1).2 (hD i hi)) hV
    ((div_lt_iff₀' (div_pos h.volume_pos he)).1 hb)
  --> v : Site lattice_dim → Point lattice_dim
  --> ⊢ ∑ t ∈ Finset.range test_count, kick (κ / √(test_gradient t)) (testValue t v) * test_gradient t + c v + loose_price * (∑ t ∈ Finset.range test_count, alarm (κ / √(test_gradient t)) (testValue t v) + l v) ≤ (fun v => ∑ t ∈ Finset.range test_count, fine (5 / 16 * κ ^ 2) loose_price κ (testValue t v / √(test_gradient t)) + f v) v
  rw [mul_add, add_add_add_comm, Finset.mul_sum, ← Finset.sum_add_distrib]
  --> ⊢ ∑ x ∈ Finset.range test_count, (kick (κ / √(test_gradient x)) (testValue x v) * test_gradient x + loose_price * alarm (κ / √(test_gradient x)) (testValue x v)) + (c v + loose_price * l v) ≤ …
  exact add_le_add (Finset.sum_le_sum fun t ht => le_fine h.price_nonneg (fines t ht).1 _) (le v)

end LooseFacts

end Jellium.Crystal

end Crystal.LooseFacts

/-! # Part 17. Reading the anharmonic crystal's certificate

These sections bound the energy of any flow from its kinetic energy and a few moments of its bonds.
They assume those, as `IsProbedFlow`, and the next three parts compute them.

A *probe* is a pair of linear functions of the displacements. Apart from `ξ`, it has a linear part
`z` and a small nonlinear part `Y`. The more it matters, the more moments of `Y` we know, given `z`.

| the probe `p`     | for example      | up to the order |
|-------------------|------------------|-----------------|
| `p = probe_exact` | the nearest bond | 4               |
| `p < probe_exact` | a short bond     | 3               |
| `p > probe_exact` | a long bond      | 2               |

Of higher moments we have only bounds. A *job* then bounds the mean of one repulsion, or of the cost
of one test, with a polynomial *cap* on each cell of `z`. `Flow.UpperFacts` adds up all the jobs.
-/

section Flow.SymmetryFacts

/-! # The symmetries and their orbits from their certificate

The data list some orthogonal matrices that map the lattice to itself, and one site from each of
their orbits in the cavity. A symmetric sum over the cavity then needs only those sites. -/

open Numerics Matrix Jellium.Crystal

namespace Jellium.Flow

variable {g g' n : ℕ} {i : Site lattice_dim}

/-- The assertions about the symmetries. -/
structure SymmetryFacts : Prop extends CavityFacts where
  axes : ∀ l < lattice_dim, 0 < turn_radicand l ∧
    ∀ k < lattice_dim, lattice_entry k l = 0 ∨ lattice_radicand k l = turn_radicand l
  isometry : ∀ g < turn_total, ∀ k < lattice_dim, ∀ l < lattice_dim,
    ∑ c ∈ .range lattice_dim, turn_entry g c k * turn_entry g c l * turn_radicand c =
      if k = l then (turn_radicand k : ℝ) else 0
  images : ∀ g < turn_total, ∀ k < lattice_dim, turn_edge g k < site_count ∧ ∀ l < lattice_dim,
    ∑ c ∈ .range lattice_dim,
    (box_digit site_box (turn_edge g k) c - site_box) * lattice_entry c l =
      ∑ c ∈ .range lattice_dim, turn_entry g l c * lattice_entry k c
  products : ∀ g < turn_total, ∀ g' < turn_total, turn_times g g' < turn_total ∧
    ∀ k < lattice_dim, ∀ l < lattice_dim, turn_entry (turn_times g g') k l =
      ∑ c ∈ .range lattice_dim, turn_entry g k c * turn_entry g' c l
  group : 0 < turn_total ∧ ∀ g < turn_total, turn_times 0 g = g ∧
    ∀ k < turn_total, ∀ l < turn_total, k = l ∨ turn_times k g ≠ turn_times l g
  representatives :
    ∀ o < orbit_count, orbit_site o < site_count ∧ site_distance (orbit_site o) ≤ cavity_radius
  orbits : ∀ n < site_count, cavity_radius < site_distance n ∨ orbit_of n < orbit_count ∧
    orbit_turn n < turn_total ∧ turn_site (orbit_turn n) n = orbit_site (orbit_of n)

/-- How symmetry `g` permutes the sites. -/
def turnSite (g : ℕ) : Site lattice_dim →+ Site lattice_dim :=
  .mk' (fun i => ∑ k, i k • numberedSite (turn_edge g k)) fun _ _ => by
    --> ⊢ ∑ k, (x✝¹ + x✝) k • numberedSite (turn_edge g ↑k) = ∑ k, x✝¹ k • numberedSite (turn_edge g ↑k) + ∑ k, x✝ k • numberedSite (turn_edge g ↑k)
    simp only [Pi.add_apply, add_smul, Finset.sum_add_distrib]

/-- The matrix of symmetry `g`. -/
noncomputable def turnMatrix (g : ℕ) : Matrix (Fin lattice_dim) (Fin lattice_dim) ℝ :=
  .of fun k l => turn_entry g k l * turn_axis k / turn_axis l

/-- Every element of the point group turns `m`. -/
def IsSymmetric (m : Fin lattice_dim → Poly lattice_dim) : Prop :=
  ∀ g < turn_total, IsCovariant (turnSite g) (turnMatrix g) m

/-- The sum of the images of a vector of polynomials. -/
noncomputable def symmetrised (m : Fin lattice_dim → Poly lattice_dim) (c : Fin lattice_dim) :=
  ∑ g ∈ .range turn_total, turnBack (turnSite g) (turnMatrix g) (∑ l, turnMatrix g l c • m l)

theorem boxHeight_eq (num : IsNumbered i) : boxHeight site_box i = siteNumber i - site_origin :=
  site_origin_eq ▸ eq_sub_of_add_eq (boxIndex_eq num).symm

theorem siteNumber_add {j} (hi : IsNumbered i) (hj : IsNumbered j) (h : IsNumbered (i + j)) :
    siteNumber (i + j) + site_origin = siteNumber i + siteNumber j :=
  site_origin_eq ▸ boxIndex_add h IsNumbered.zero hi hj (add_zero _)

theorem box_digit_eq (n : ℕ) (k : Fin lattice_dim) :
    box_digit site_box n k = numberedSite n k + site_box :=
  eq_add_of_sub_eq rfl

namespace SymmetryFacts

variable (h : SymmetryFacts)
include h

theorem axis_pos (l : Fin lattice_dim) : 0 < turn_axis l :=
  Real.sqrt_pos.2 (mod_cast (h.axes l l.2).1)

/-- The data's entries omit the square roots in the axes, so that this can be checked exactly. -/
theorem orthogonal (hg : g < turn_total) : (turnMatrix g)ᵀ * turnMatrix g = 1 := by
  ext k l
  --> k l : Fin lattice_dim  ⊢ ((turnMatrix g)ᵀ * turnMatrix g) k l = 1 k l
  have square (c) : turn_axis c * turn_axis c = turn_radicand c := Real.mul_self_sqrt (by simp)
  have := h.isometry g hg k k.2 l l.2
  --> this : ∑ c ∈ Finset.range lattice_dim, turn_entry g c ↑k * turn_entry g c ↑l * ↑(turn_radicand c) = if ↑k = ↑l then ↑(turn_radicand ↑k) else 0
  rw [Finset.sum_range] at this
  --> this : ∑ i, turn_entry g ↑i ↑k * turn_entry g ↑i ↑l * ↑(turn_radicand ↑i) = …
  simp only [mul_apply, transpose_apply, turnMatrix, of_apply, div_mul_div_comm, ← Finset.sum_div,
    mul_mul_mul_comm _ (turn_axis _), square, this, Fin.val_inj, one_apply]
  --> ⊢ (if k = l then ↑(turn_radicand ↑k) else 0) / (turn_axis ↑k * turn_axis ↑l) = if k = l then 1 else 0
  split_ifs with eq <;> simp [eq, square, (h.axes l l.2).1.ne']

/-- The matrix moves the sites as the data say, since it does so for the edges. -/
theorem sitePos_turnSite (hg : g < turn_total) (i : Site lattice_dim) :
    (sitePos crystal (turnSite g i)).ofLp = turnMatrix g *ᵥ sitePos crystal i := by
  have edge (k l : Fin lattice_dim) :
      lattice_edge k l = lattice_entry k l * (turn_axis l * lattice_scale) := by
    rcases (h.axes l l.2).2 k k.2 with eq | eq <;> rw [lattice_edge, turn_axis, eq] <;> ring
  have image (k : Fin lattice_dim) :
      (sitePos crystal (numberedSite (turn_edge g k))).ofLp = turnMatrix g *ᵥ crystal k := by
    ext l
    --> l : Fin lattice_dim
    --> ⊢ ((sitePos crystal) (numberedSite (turn_edge g ↑k))).ofLp l = (turnMatrix g *ᵥ (crystal k).ofLp) l
    have := (h.images g hg k k.2).2 l l.2
    --> this : ∑ c ∈ Finset.range lattice_dim, (↑(box_digit site_box (turn_edge g ↑k) c) - ↑site_box) * lattice_entry c ↑l = ∑ c ∈ Finset.range lattice_dim, turn_entry g (↑l) c * lattice_entry (↑k) c
    simp only [← site_position_eq, site_position, box_position, Finset.sum_range, edge, ← mul_assoc,
      ← Finset.sum_mul] at this ⊢
    --> this : ∑ i, (↑(box_digit site_box (turn_edge g ↑k) ↑i) - ↑site_box) * lattice_entry ↑i ↑l = ∑ i, turn_entry g ↑l ↑i * lattice_entry ↑k ↑i
    --> ⊢ (∑ i, (↑(box_digit site_box (turn_edge g ↑k) ↑i) - ↑site_box) * lattice_entry ↑i ↑l) * turn_axis ↑l * lattice_scale = …
    simp only [this, Finset.sum_mul, mulVec, dotProduct, turnMatrix, of_apply, crystal, edge]
    --> ⊢ ∑ i, turn_entry g ↑l ↑i * lattice_entry ↑k ↑i * turn_axis ↑l * lattice_scale = ∑ i, turn_entry g ↑l ↑i * turn_axis ↑l / turn_axis ↑i * (lattice_entry ↑k ↑i * (turn_axis ↑i * lattice_scale))
    exact Finset.sum_congr rfl fun c _ => by field [(h.axis_pos c).ne']
  simp only [turnSite, AddMonoidHom.mk'_apply, map_sum, map_zsmul, sitePos_apply _ i,
    WithLp.ofLp_sum, WithLp.ofLp_smul, image, mulVec_sum, mulVec_smul, Int.cast_smul_eq_zsmul]

theorem sitePos_injective : Function.Injective (sitePos (d := lattice_dim) crystal) :=
  (injective_iff_map_eq_zero _).2 fun i zero => by_contra fun ne => h.spacing_pos.not_ge <| by
    --> ⊢ lattice_spacing ≤ 0
    simpa [zero] using
      h.le_norm_of_notMem_box (m := 0) (i := i) (by simpa [mem_box, funext_iff] using ne)

/-- Each listed symmetry is one of the lattice. -/
theorem isTurn (hg : g < turn_total) : IsTurn crystal (turnSite g) (turnMatrix g) := by
  have norm (i) := norm_eq_of_orthogonal (h.orthogonal hg) (h.sitePos_turnSite hg i)
  --> norm : ∀ (i : Site lattice_dim), ‖(sitePos crystal) ((turnSite g) i)‖ = ‖(sitePos crystal) i‖
  have inj : Function.Injective (turnSite g) := (injective_iff_map_eq_zero _).2 fun i zero =>
    h.sitePos_injective (by simpa [zero] using (norm i).symm)
  refine ⟨⟨inj, fun i => ?_⟩, h.orthogonal hg, h.sitePos_turnSite hg⟩
  -- It is injective on the finitely many sites of each length, so it reaches them all.
  --> i : Site lattice_dim  ⊢ ∃ a, (turnSite g) a = i
  obtain ⟨m, large⟩ := exists_lt_nsmul h.spacing_pos ‖sitePos crystal i‖
  --> m : ℕ;  large : ‖(sitePos crystal) i‖ < m • lattice_spacing
  have finite : {j : Site lattice_dim | ‖sitePos crystal j‖ = ‖sitePos crystal i‖}.Finite :=
    (box _ m).finite_toSet.subset fun j hj => by_contra fun out => large.not_ge <| by
      --> j : Site lattice_dim;  hj : j ∈ {j | ‖(sitePos crystal) j‖ = ‖(sitePos crystal) i‖}
      --> out : j ∉ ↑(box lattice_dim m)  ⊢ m • lattice_spacing ≤ ‖(sitePos crystal) i‖
      have := h.spacing_pos
      --> this : 0 < lattice_spacing
      grw [← hj.out, ← h.le_norm_of_notMem_box out, nsmul_eq_mul, ← m.le_add_right 1]
  exact ((finite.injOn_iff_bijOn_of_mapsTo fun j => (norm j).trans).1 inj.injOn).subset_range rfl

theorem boxHeight_turnSite (hg : g < turn_total) (i : Site lattice_dim) :
    boxHeight site_box (turnSite g i) = ∑ k, i k * (turn_edge g k - site_origin) := by
  have edge (k : Fin lattice_dim) := siteNumber_numberedSite (h.images g hg k k.2).1
  --> edge : ∀ (k : Fin lattice_dim), siteNumber (numberedSite (turn_edge g ↑k)) = turn_edge g ↑k
  simp only [turnSite, AddMonoidHom.mk'_apply, map_sum, map_zsmul,
    boxHeight_eq (isNumbered_numberedSite _), edge, smul_eq_mul]

/-- The numerics turn a site's number, as long as the site is within reach. -/
theorem turn_site_eq (hg : g < turn_total) (near : ‖sitePos crystal i‖ < site_reach) :
    turn_site g (siteNumber i) = siteNumber (turnSite g i) := by
  refine Nat.sub_eq_of_eq_add ?_
  --> ⊢ site_origin + ∑ k ∈ Finset.range lattice_dim, (box_digit site_box (siteNumber i) k * turn_edge g k + site_box * site_origin) = siteNumber ((turnSite g) i) + ∑ k ∈ Finset.range lattice_dim, (box_digit site_box (siteNumber i) k * site_origin + site_box * turn_edge g k)
  zify
  --> ⊢ ↑site_origin + ∑ x ∈ Finset.range lattice_dim, (↑(box_digit site_box (siteNumber i) x) * ↑(turn_edge g x) + ↑site_box * ↑site_origin) = ↑(siteNumber ((turnSite g) i)) + ∑ x ∈ Finset.range lattice_dim, (↑(box_digit site_box (siteNumber i) x) * ↑site_origin + ↑site_box * ↑(turn_edge g x))
  rw [← eq_sub_iff_add_eq'.1 (boxHeight_eq (h.isNumbered ((h.isTurn hg).norm_eq i ▸ near))),
    add_assoc]
  --> ⊢ … = ↑site_origin + ((boxHeight site_box) ((turnSite g) i) + …)
  simp only [h.boxHeight_turnSite hg, Finset.sum_range, box_digit_eq, (h.isNumbered near).site_eq,
    ← Finset.sum_add_distrib]
  --> ⊢ ↑site_origin + ∑ x, ((i x + ↑site_box) * ↑(turn_edge g ↑x) + ↑site_box * ↑site_origin) = ↑site_origin + ∑ x, (i x * (↑(turn_edge g ↑x) - ↑site_origin) + ((i x + ↑site_box) * ↑site_origin + ↑site_box * ↑(turn_edge g ↑x)))
  congr! 2
  --> x✝ : Fin lattice_dim;  a✝ : x✝ ∈ Finset.univ
  --> ⊢ (i x✝ + ↑site_box) * ↑(turn_edge g ↑x✝) + ↑site_box * ↑site_origin = i x✝ * (↑(turn_edge g ↑x✝) - ↑site_origin) + ((i x✝ + ↑site_box) * ↑site_origin + ↑site_box * ↑(turn_edge g ↑x✝))
  ring

theorem numberedSite_turn_site (hg : g < turn_total) (lt : n < site_count)
    (near : site_distance n < site_reach) :
    numberedSite (turn_site g n) = turnSite g (numberedSite n) := by
  rw [site_distance_eq] at near
  --> near : ‖(sitePos crystal) (numberedSite n)‖ < site_reach
  rw [← (h.isNumbered (((h.isTurn hg).norm_eq _).trans_lt near)).site_eq,
    ← h.turn_site_eq hg near, siteNumber_numberedSite lt]

theorem turnMatrix_times (hg : g < turn_total) (hg' : g' < turn_total) :
    turnMatrix (turn_times g g') = turnMatrix g * turnMatrix g' := by
  ext k l
  --> k l : Fin lattice_dim  ⊢ turnMatrix (turn_times g g') k l = (turnMatrix g * turnMatrix g') k l
  simp only [turnMatrix, mul_apply, of_apply, (h.products g hg g' hg').2 k k.2 l l.2,
    Finset.sum_range, Finset.sum_mul, Finset.sum_div]
  --> ⊢ ∑ i, turn_entry g ↑k ↑i * turn_entry g' ↑i ↑l * turn_axis ↑k / turn_axis ↑l = ∑ j, turn_entry g ↑k ↑j * turn_axis ↑k / turn_axis ↑j * (turn_entry g' ↑j ↑l * turn_axis ↑j / turn_axis ↑l)
  exact Finset.sum_congr rfl fun c _ => by field [(h.axis_pos c).ne']

theorem turnSite_times (hg : g < turn_total) (hg' : g' < turn_total) :
    turnSite (turn_times g g') = (turnSite g).comp (turnSite g') :=
  AddMonoidHom.ext fun i => h.sitePos_injective <| WithLp.ofLp_injective _ <| by
    --> ⊢ ((sitePos crystal) ((turnSite (turn_times g g')) i)).ofLp = ((sitePos crystal) (((turnSite g).comp (turnSite g')) i)).ofLp
    simp [h.sitePos_turnSite, (h.products g hg g' hg').1, h.turnMatrix_times, hg, hg']

theorem turnSite_zero (i) : turnSite 0 i = i :=
  (h.isTurn h.group.1).bijective.1 <| by
    --> ⊢ (turnSite 0) ((turnSite 0) i) = (turnSite 0) i
    simpa [h.group.2 0 h.group.1] using congr($(h.turnSite_times h.group.1 h.group.1) i).symm

/-- Multiplication permutes the group. -/
theorem bijOn_times (hg : g < turn_total) :
    Set.BijOn (turn_times · g) (.Iio turn_total) (.Iio turn_total) :=
  ((Set.finite_Iio _).injOn_iff_bijOn_of_mapsTo fun k hk => (h.products k hk g hg).1).1
    fun k hk l hl eq => ((h.group.2 g hg).2 k hk l hl).resolve_right (· eq)

/-- Multiplying by a symmetry only permutes the group. -/
theorem sum_times {M : Type*} [AddCommMonoid M] (hg : g < turn_total) (f : ℕ → M) :
    ∑ k ∈ .range turn_total, f (turn_times k g) = ∑ k ∈ .range turn_total, f k :=
  have bij := Finset.coe_range _ ▸ h.bijOn_times hg
  Finset.sum_nbij _ bij.1 bij.2.1 bij.2.2 fun _ _ => rfl

theorem exists_inverse (hg : g < turn_total) :
    ∃ k < turn_total, ∀ i, turnSite k (turnSite g i) = i :=
  (h.bijOn_times hg |>.2.2 h.group.1).imp fun k ⟨hk, eq⟩ =>
    ⟨hk, fun i => by simpa [eq, h.turnSite_zero] using congr($(h.turnSite_times hk hg) i).symm⟩

/-- A sum over the group is symmetric. -/
theorem isSymmetric_symmetrised (m) : IsSymmetric (symmetrised m) := fun g hg c => by
  --> ⊢ (turn (turnSite g) (turnMatrix g)) (symmetrised m c) = ∑ l, turnMatrix g l c • symmetrised m l
  simp only [symmetrised, Finset.smul_sum]
  --> ⊢ (turn (turnSite g) (turnMatrix g)) (∑ g ∈ Finset.range turn_total, turnBack (turnSite g) (turnMatrix g) (∑ l, turnMatrix g l c • m l)) = ∑ l, ∑ x ∈ Finset.range turn_total, turnMatrix g l c • turnBack (turnSite x) (turnMatrix x) (∑ l_1, turnMatrix x l_1 l • m l_1)
  rw [Finset.sum_comm, ← h.sum_times hg, map_sum]
  --> ⊢ ∑ x ∈ Finset.range turn_total, (turn (turnSite g) (turnMatrix g)) (turnBack (turnSite (turn_times x g)) (turnMatrix (turn_times x g)) (∑ l, turnMatrix (turn_times x g) l c • m l)) = ∑ y ∈ Finset.range turn_total, ∑ x, turnMatrix g x c • turnBack (turnSite y) (turnMatrix y) (∑ l, turnMatrix y l x • m l)
  refine Finset.sum_congr rfl fun k mem => ?_
  --> k : ℕ;  mem : k ∈ Finset.range turn_total
  --> ⊢ (turn (turnSite g) (turnMatrix g)) (turnBack (turnSite (turn_times k g)) (turnMatrix (turn_times k g)) (∑ l, turnMatrix (turn_times k g) l c • m l)) = ∑ x, turnMatrix g x c • turnBack (turnSite k) (turnMatrix k) (∑ l, turnMatrix k l x • m l)
  have hk := Finset.mem_range.1 mem
  --> hk : k < turn_total
  apply (h.isTurn hk).turn_bijective.1
  --> ⊢ (turn (turnSite k) (turnMatrix k)) ((turn (turnSite g) (turnMatrix g)) …) = (turn (turnSite k) (turnMatrix k)) (∑ x, …)
  rw [← AlgHom.comp_apply, ← turn_comp, ← h.turnSite_times hk hg, ← h.turnMatrix_times hk hg,
    (h.isTurn (h.products k hk g hg).1).turn_turnBack]
  --> ⊢ ∑ l, turnMatrix (turn_times k g) l c • m l = (turn (turnSite k) (turnMatrix k)) (∑ x, turnMatrix g x c • turnBack (turnSite k) (turnMatrix k) (∑ l, turnMatrix k l x • m l))
  simpa [(h.isTurn hk).turn_turnBack, h.turnMatrix_times hk hg, mul_apply, Finset.sum_smul,
    Finset.smul_sum, smul_smul, mul_comm] using Finset.sum_comm

/-- The sum of an invariant function over the cavity. -/
theorem sum_orbits {f : Site lattice_dim → ℝ} (hf : ∀ g < turn_total, ∀ i, f (turnSite g i) = f i) :
    ∑ i ∈ siteBall cavity_radius, f i =
      ∑ o ∈ .range orbit_count, orbit_size o * f (numberedSite (orbit_site o)) := by
  simp only [orbit_size, Nat.cast_sum, Finset.sum_mul, and_comm (a := _ = _), ite_and, Nat.cast_ite,
    ite_mul, Nat.cast_zero, zero_mul, sum_siteBall]
  --> ⊢ ∑ i ∈ siteBall cavity_radius, f i = ∑ x ∈ Finset.range orbit_count, ∑ x_1 ∈ siteBall cavity_radius, if orbit_of (siteNumber x_1) = x then ↑1 * f (numberedSite (orbit_site x)) else 0
  refine (Finset.sum_congr rfl fun i hi => ?_).trans Finset.sum_comm
  --> i : Site lattice_dim;  hi : i ∈ siteBall cavity_radius
  --> ⊢ f i = ∑ y ∈ Finset.range orbit_count, if orbit_of (siteNumber i) = y then ↑1 * f (numberedSite (orbit_site y)) else 0
  have num := isNumbered_of_mem hi
  --> num : IsNumbered i
  have near := (h.mem_siteBall h.radius.2.1).1 hi
  --> near : ‖(sitePos crystal) i‖ ≤ cavity_radius
  rw [← num.site_eq, ← site_distance_eq] at near
  --> near : site_distance (siteNumber i) ≤ cavity_radius
  obtain ⟨lt, hg, eq⟩ := (h.orbits _ num.lt).resolve_left near.not_gt
  --> lt : orbit_of (siteNumber i) < orbit_count;  hg : orbit_turn (siteNumber i) < turn_total
  --> eq : turn_site (orbit_turn (siteNumber i)) (siteNumber i) = orbit_site (orbit_of (siteNumber i))
  simp [lt, ← eq, h.numberedSite_turn_site hg num.lt (near.trans_lt h.radius.2.1), num.site_eq,
    hf _ hg]

end SymmetryFacts

end Jellium.Flow

end Flow.SymmetryFacts

section Flow.CapFacts

/-! # Polynomial majorants from their certificate

A cap is a quartic or a sextic that lies above the smeared repulsion, or the smeared cost of a test,
in the whole plane or on a whole line. The checker halves a large square into tiles, until the
Bernstein coefficients on each show that the cap is above a simple bound. -/

open Numerics MeasureTheory Finset Jellium.Crystal

namespace Jellium.Flow

variable {c k : ℕ} {x y x₀ x₁ y₀ y₁ : ℝ}

/-- The assertions about the caps. -/
structure CapFacts : Prop where
  loose : LooseFacts
  noise_pos : 0 < flow_noise
  levels : 0 < hill_terms ∧ level_square 0 = 0
  steep : 0 < appeal_steep ∧ 0 < swap_steep ∧ 0 < test_steep
  /-- Outside a square a cap's leading terms suffice, and inside it no tile fails. -/
  caps : ∀ c < cap_count, 0 < cap_width c ∧ 0 ≤ cap_least c ∧ (∀ k < 3, 0 ≤ cap_weight k c) ∧
    |level_value 0 (cap_profile c)| + ∑ m ∈ range (cap_terms c), ∑ n ∈ range (cap_terms c - m),
        |cap_coeff m n c| * cap_width c ^ (m + n) ≤
      min (cap_weight 0 c) (cap_weight 1 c) * cap_least c ^ cap_degree c ∧
    tile_fails c (cap_centre 0 c - cap_width c) (cap_centre 0 c + cap_width c)
      (cap_centre 1 c - cap_height c) (cap_centre 1 c + cap_height c) 150 = 0

/-- The repulsion for `k = 0`, and otherwise the cost of a test. -/
noncomputable def profile (k : ℕ) (x y : ℝ) : ℝ :=
  if k = 0 then 1 / √(x ^ 2 + y ^ 2) else fine (fine_recoil k) (fine_price k) (fine_steep k)
    (fine_shift - x) * Real.exp (-(fine_decay k * |y|))

/-- The mean of that profile near `(x, y)`, over the independent noise, is at most `B`. The same
holds at all the points that differ by a symmetry of the profile. -/
def SmearedLe (k : ℕ) (x y B : ℝ) : Prop :=
  ∀ y', (k < 2 → y' ^ 2 = y ^ 2) →
    MeanLe (noise (Fin 2)) (fun n => profile k (x + flow_noise * n 0) (y' + flow_noise * n 1)) B

theorem SmearedLe.trans {B B' : ℝ} (h : SmearedLe k x y B) (le : B ≤ B') : SmearedLe k x y B' :=
  fun y' same => (h y' same).trans le

/-- The lower terms of cap `c`, at `(x, y)` from its centre. -/
noncomputable def capLower (c : ℕ) : ℝ → ℝ → ℝ := polyAt (cap_terms c) (cap_coeff · · c)

/-- Its three linear functions. -/
noncomputable def capForm (c k : ℕ) (x y : ℝ) : ℝ :=
  cap_form c k 0 * x + cap_form c k 1 * y + cap_form c k 2

/-- Their powers. The last of a quartic is one-sided. -/
noncomputable def capPower (c k : ℕ) (x y : ℝ) : ℝ :=
  (if cap_sextic c = 0 ∧ k = 2 then min (capForm c k x y) 0 else capForm c k x y) ^ cap_degree c

theorem even_cap_degree (c : ℕ) : Even (cap_degree c) := by grind [cap_degree]

theorem capPower_nonneg (c k : ℕ) (x y : ℝ) : 0 ≤ capPower c k x y :=
  (even_cap_degree c).pow_nonneg _

/-- Cap `c` is above its profile, at `(x, y)` from its centre. -/
def Caps (c : ℕ) (x y : ℝ) : Prop :=
  SmearedLe (cap_profile c) (cap_centre 0 c + x) (cap_centre 1 c + y)
    (capLower c x y + ∑ k ∈ range 3, cap_weight k c * capPower c k x y)

theorem normal_density_eq (x : ℝ) : normal_density x = normalDensity 1 x := by
  simp [normal_density, normalDensity]

theorem level_below_le {t : ℝ} (le : level_square k ≤ t) (depth : ℕ) :
    level_square (level_below t k depth) ≤ t := by
  induction depth generalizing k <;> rw [level_below] <;> grind only

theorem polyAt_trinomial (d : ℕ) (a b s x y : ℝ) :
    polyAt (d + 1) (cap_trinomial d a b s) x y = (a * x + b * y + s) ^ d := by
  simp only [add_assoc, add_pow, mul_sum, sum_mul, polyAt, cap_trinomial, cap_choose]
  --> ⊢ ∑ m ∈ range (d + 1), ∑ n ∈ range (d + 1 - m), ↑(d.choose m) * ↑((d - m).choose n) * (a ^ m * b ^ n * s ^ (d - m - n)) * (x ^ m * y ^ n) = ∑ x_1 ∈ range (d + 1), ∑ i ∈ range (d - x_1 + 1), (a * x) ^ x_1 * ((b * y) ^ i * s ^ (d - x_1 - i) * ↑((d - x_1).choose i)) * ↑(d.choose x_1)
  exact sum_congr rfl fun m _ => sum_congr (by grind) fun n _ => by ring

theorem cap_lower_eq_zero {m n : ℕ} (le : cap_terms c ≤ m + n) : cap_lower c x y m n = 0 := by
  rw [cap_lower, show _ - m - n = 0 by omega, sum_range_zero]

/-- The checker moves the lower terms from the cap's centre to the origin. -/
theorem polyAt_lower {N : ℕ} (le : 5 ≤ N) :
    polyAt N (cap_lower c x₀ y₀) x y = capLower c (x - x₀) (y - y₀) := by
  rw [polyAt_eq_of_le (N := cap_terms c) (by grind [cap_terms]) fun _ _ => cap_lower_eq_zero]
  --> ⊢ polyAt (cap_terms c) (fun x x_1 => cap_lower c x₀ y₀ x x_1) x y = capLower c (x - x₀) (y - y₀)
  obtain eq | eq : cap_terms c = 4 ∨ cap_terms c = 5 := ite_eq_or_eq ..
  all_goals
    simp only [capLower, polyAt, eq, sum_range_succ, sum_range_zero, Nat.reduceSub]
    simp [cap_lower, eq, sum_range_succ, cap_binomial, cap_choose, Nat.choose]
    ring

/-- It expands the leading terms there too, but includes the third only if `last` is 1. -/
theorem polyAt_expanded (c last : ℕ) (x y : ℝ) :
    polyAt (cap_degree c + 1) (cap_expanded c last) (cap_centre 0 c + x) (cap_centre 1 c + y) =
      capLower c x y + ∑ k ∈ range (2 + last), cap_weight k c * capForm c k x y ^ cap_degree c := by
  have form (k x₀ y₀) : capForm c k x y =
      cap_form c k 0 * (x₀ + x) + cap_form c k 1 * (y₀ + y) + cap_shift c x₀ y₀ k := by
    grind only [capForm, cap_shift]
  have lower (x₀ y₀) := @polyAt_lower c (x₀ + x) (y₀ + y) x₀ y₀ (cap_degree c + 1)
    (by grind only [cap_degree])
  --> lower : ∀ (x₀ y₀ : ℝ), polyAt (cap_degree c + 1) (cap_lower c x₀ y₀) (x₀ + x) (y₀ + y) = capLower c (x₀ + x - x₀) (y₀ + y - y₀)
  simp only [add_sub_cancel_left] at lower
  --> lower : ∀ (x₀ y₀ : ℝ), polyAt (cap_degree c + 1) (cap_lower c x₀ y₀) (x₀ + x) (y₀ + y) = capLower c x y
  simp only [← lower (cap_centre 0 c) (cap_centre 1 c), form _ (cap_centre 0 c) (cap_centre 1 c),
    ← polyAt_trinomial, polyAt, mul_sum, sum_comm (s := range (2 + last)), ← sum_add_distrib]
  refine sum_congr rfl fun m _ => sum_congr rfl fun n _ => ?_
  --> m : ℕ;  x✝¹ : m ∈ range (cap_degree c + 1);  n : ℕ;  x✝ : n ∈ range (cap_degree c + 1 - m)
  --> ⊢ cap_expanded c last m n * ((cap_centre 0 c + x) ^ m * (cap_centre 1 c + y) ^ n) = cap_lower c (cap_centre 0 c) (cap_centre 1 c) m n * ((cap_centre 0 c + x) ^ m * (cap_centre 1 c + y) ^ n) + ∑ x_1 ∈ range (2 + last), cap_weight x_1 c * (cap_trinomial (cap_degree c) (cap_form c x_1 0) (cap_form c x_1 1) (cap_shift c (cap_centre 0 c) (cap_centre 1 c) x_1) m n * ((cap_centre 0 c + x) ^ m * (cap_centre 1 c + y) ^ n))
  rw [cap_expanded, ite_eq_right (by grind only [mem_range])]
  simp only [add_mul, sum_mul, mul_assoc]

namespace CapFacts

variable (h : CapFacts)
include h

theorem signs (k : ℕ) :
    0 ≤ fine_recoil k ∧ 0 ≤ fine_price k ∧ 0 < fine_steep k ∧ 0 ≤ fine_decay k := by
  obtain ⟨_, _, _⟩ := h.steep
  --> left✝¹ : 0 < appeal_steep;  left✝ : 0 < swap_steep;  right✝ : 0 < test_steep
  have := h.loose.price_nonneg
  --> this : 0 ≤ loose_price
  unfold fine_recoil fine_price fine_steep fine_decay
  --> ⊢ (0 ≤ if k = 1 then 0 else 5 / 16 * (if k < 3 then swap_steep else test_steep) ^ 2) ∧ (0 ≤ if k = 1 then 5 / 16 * appeal_steep ^ 2 + 5 / 2 * loose_price else if k = 2 then 0 else loose_price) ∧ (0 < if k < 3 then swap_steep else test_steep) ∧ 0 ≤ if k = 1 then appeal_steep else 0
  and_intros <;> positivity

/-- The smeared repulsion lies below a sum of Gaussians, the *hill*. -/
theorem smearedLe_hill : SmearedLe 0 x y (hill_coeff (x ^ 2 + y ^ 2) 0) := fun y' same => by
  --> ⊢ MeanLe (noise (Fin 2)) (fun n => profile 0 (x + flow_noise * n 0) (y' + flow_noise * n 1)) (hill_coeff (x ^ 2 + y ^ 2) 0)
  simpa [profile, hill_coeff, hill_rate, same] using meanLe_coulomb h.levels.1 h.noise_pos x y'

/-- The smeared cost of a test, if we are at least so far from its wall, and so far to one side. -/
theorem meanLe_height {t gap : ℝ} (hk : k ≠ 0) (le : t ≤ max x 0 ^ 2)
    (apart : fine_decay k * gap ≤ fine_decay k * |y|) :
    MeanLe (noise (Fin 2)) (fun n => profile k (x + flow_noise * n 0) (y + flow_noise * n 1))
      (fine_height k t * Real.exp (-(fine_decay k * gap))) := by
  obtain ⟨recoil, price, steep, decay⟩ := h.signs k
  --> recoil : 0 ≤ fine_recoil k;  price : 0 ≤ fine_price k;  steep : 0 < fine_steep k
  --> decay : 0 ≤ fine_decay k
  have := h.noise_pos
  --> this : 0 < flow_noise
  have bound {y} := meanLe_fine (x := fine_shift - x) (y := y) recoil price steep this
  --> bound : ∀ {y : ℝ}, (fine_shift - x) / flow_noise ≤ y → MeanLe (noise (Fin 2)) (fun n => fine (fine_recoil k) (fine_price k) (fine_steep k) (fine_shift - x - flow_noise * n 0)) ((fine_recoil k + 5 / 2 * fine_price k) * shoulder (fine_steep k * flow_noise) (min y 0) + fine_price k * normalCdf y)
  simp only [profile, ite_eq_right hk, ← sub_sub, fine_height, fine_shoulder, normal_density_eq]
  refine meanLe_mul_exp (f := fun n => fine _ _ _ (_ - _ * n)) ?_ (by fun_prop)
    (fun _ => fine_nonneg recoil price ..) decay apart
  split_ifs with first
  --> first : t ≤ 0
  --> ⊢ MeanLe (noise (Fin 2)) (fun n => fine (fine_recoil k) (fine_price k) (fine_steep k) (fine_shift - x - flow_noise * n 0)) ((fine_recoil k + 5 / 2 * fine_price k) * (Real.exp (fine_steep k * flow_noise * 0) * (normalDensity 1 0 / (fine_steep k * flow_noise) + Real.exp ((fine_steep k * flow_noise) ^ 2 / 2) * (normal_cdf (-0 - fine_steep k * flow_noise) - normal_cdf (-(fine_steep k * flow_noise))))) + fine_price k)
  · refine (bound (le_abs_self _)).trans ?_
    --> ⊢ … * shoulder (fine_steep k * flow_noise) (min |(fine_shift - x) / flow_noise| 0) + fine_price k * normalCdf |(fine_shift - x) / flow_noise| ≤ (fine_recoil k + 5 / 2 * fine_price k) * … + fine_price k
    rw [min_eq_right (abs_nonneg _)]
    --> ⊢ … * shoulder (fine_steep k * flow_noise) 0 + … ≤ …
    exact add_le_add_right (mul_le_of_le_one_right price (normalCdf_le_one _)) _
  --> first : ¬t ≤ 0  ⊢ (long)
  · rw [← Real.sqrt_le_left (le_max_right ..), le_max_iff] at le
    --> le : √t ≤ x ∨ √t ≤ 0  ⊢ (long)
    exact bound (by grw [le.resolve_right (by simpa using first)])

/-- The profiles fall with the distance, so a level's value is a bound from there outwards. -/
theorem smearedLe_level {low : ℕ} {gap : ℝ}
    (le : level_square low ≤ if k = 0 then x ^ 2 + y ^ 2 else max x 0 ^ 2) (apart : gap ≤ |y|) :
    SmearedLe k x y (level_value low k * Real.exp (-(fine_decay k * gap))) := by
  have := h.noise_pos
  --> this : 0 < flow_noise
  rw [level_value]
  --> ⊢ SmearedLe k x y ((if k = 0 then hill_coeff (level_square low) 0 else fine_height k (level_square low)) * Real.exp (-(fine_decay k * gap)))
  split_ifs at le ⊢ with hk
  --> hk : k = 0;  le : level_square low ≤ x ^ 2 + y ^ 2
  --> ⊢ SmearedLe k x y (hill_coeff (level_square low) 0 * Real.exp (-(fine_decay k * gap)))
  · subst hk
    --> ⊢ SmearedLe 0 x y (hill_coeff (level_square low) 0 * Real.exp (-(fine_decay 0 * gap)))
    refine h.smearedLe_hill.trans ?_
    --> ⊢ hill_coeff (x ^ 2 + y ^ 2) 0 ≤ hill_coeff (level_square low) 0 * Real.exp (-(fine_decay 0 * gap))
    simp only [fine_decay, zero_ne_one, ite_false, zero_mul, neg_zero, Real.exp_zero, mul_one,
      hill_coeff, hill_rate]
    gcongr
  --> hk : ¬k = 0;  le : level_square low ≤ max x 0 ^ 2
  --> ⊢ SmearedLe k x y (fine_height k (level_square low) * Real.exp (-(fine_decay k * gap)))
  refine fun y' same => h.meanLe_height hk le ?_
  --> y' : ℝ;  same : k < 2 → y' ^ 2 = y ^ 2  ⊢ fine_decay k * gap ≤ fine_decay k * |y'|
  by_cases appeal : k = 1
  --> appeal : k = 1
  · rw [(sq_eq_sq_iff_abs_eq_abs ..).1 (same (by omega))]
    --> ⊢ fine_decay k * gap ≤ fine_decay k * |y|
    exact mul_le_mul_of_nonneg_left apart (h.signs k).2.2.2
  --> appeal : ¬k = 1
  · simp [fine_decay, appeal]

/-- The first level bounds it everywhere. -/
theorem smearedLe_top (k : ℕ) (x y : ℝ) : SmearedLe k x y (level_value 0 k) :=
  (h.smearedLe_level (h.levels.2.trans_le (by positivity)) (abs_nonneg y)).trans (by simp)

/-- On a tile, the profile lies below a parabola in the squared distance. -/
theorem smearedLe_parabola (hx : x ∈ Set.Icc x₀ x₁) (hy : y ∈ Set.Icc y₀ y₁) (mid : ℕ) :
    letI low := level_below (tile_nearest k x₀ x₁ y₀ y₁) 0 level_depth
    SmearedLe k x y (∑ n ∈ range 3, level_parabola k low mid n *
      Real.exp (-(fine_decay k * tile_gap y₀ y₁)) * (x ^ 2 + y ^ 2) ^ n) := by
  have apart {x a b : ℝ} (hx : x ∈ Set.Icc a b) : tile_gap a b ≤ |x| := by
    grw [tile_gap, hx.1, ← hx.2, ← abs, max_eq_left (abs_nonneg x)]
  have near {x a b : ℝ} (hx : x ∈ Set.Icc a b) : tile_gap a b ^ 2 ≤ x ^ 2 :=
    sq_abs x ▸ pow_le_pow_left₀ (le_max_right ..) (apart hx) 2
  have le : level_square (level_below (tile_nearest k x₀ x₁ y₀ y₁) 0 level_depth) ≤
      if k = 0 then x ^ 2 + y ^ 2 else max x 0 ^ 2 := by
    grw [tile_nearest, level_below_le (h.levels.2.trans_le (by positivity))]
    --> ⊢ (if k = 0 then tile_gap x₀ x₁ ^ 2 + tile_gap y₀ y₁ ^ 2 else max x₀ 0 ^ 2) ≤ …
    split_ifs <;> [grw [near hx, near hy]; grw [hx.1]]
  generalize level_below _ _ _ = low at le
  --> low : ℕ;  le : level_square low ≤ if k = 0 then x ^ 2 + y ^ 2 else max x 0 ^ 2
  --> ⊢ SmearedLe k x y (∑ n ∈ range 3, level_parabola k low mid n * … * (x ^ 2 + y ^ 2) ^ n)
  by_cases flat : k ≠ 0 ∨ level_square mid - level_square low = 0
  --> flat : k ≠ 0 ∨ level_square mid - level_square low = 0
  · simpa [level_parabola, flat] using h.smearedLe_level le (apart hy)
  --> flat : ¬(k ≠ 0 ∨ level_square mid - level_square low = 0)
  obtain ⟨rfl, ne⟩ := (not_or.1 flat).imp_left not_not.1
  --> ne : ¬level_square mid - level_square low = 0
  --> le : level_square low ≤ if 0 = 0 then x ^ 2 + y ^ 2 else max x 0 ^ 2
  --> flat : ¬(0 ≠ 0 ∨ level_square mid - level_square low = 0)
  --> ⊢ SmearedLe 0 x y (∑ n ∈ range 3, level_parabola 0 low mid n * Real.exp (-(fine_decay 0 * tile_gap y₀ y₁)) * (x ^ 2 + y ^ 2) ^ n)
  have := h.noise_pos
  --> this : 0 < flow_noise
  have above := sum_exp_le_parabola (N := hill_terms) (τ := hill_rate)
    (w := Real.pi / (√(2 * Real.pi) * flow_noise * hill_terms)) (by positivity)
    (fun _ => by unfold hill_rate; positivity) ne le
  simp only [← hill_coeff.eq_1, ite_true] at above
  --> above : hill_coeff (x ^ 2 + y ^ 2) 0 - hill_coeff (level_square mid) 0 - hill_coeff (level_square mid) 1 * (level_square mid - (x ^ 2 + y ^ 2)) ≤ (hill_coeff (level_square low) 0 - hill_coeff (level_square mid) 0 - hill_coeff (level_square mid) 1 * (level_square mid - level_square low)) / (level_square mid - level_square low) ^ 2 * (level_square mid - (x ^ 2 + y ^ 2)) ^ 2
  refine h.smearedLe_hill.trans ?_
  --> ⊢ hill_coeff (x ^ 2 + y ^ 2) 0 ≤ ∑ n ∈ range 3, …
  simp [sum_range_succ, level_parabola, ne, level_value, level_slope, fine_decay]
  linarith

/-- A cap is above its profile on any tile that has no faults. -/
theorem caps_of_faults (hc : c < cap_count) (good : tile_faults c x₀ x₁ y₀ y₁ = 0)
    (hx : cap_centre 0 c + x ∈ Set.Icc x₀ x₁) (hy : cap_centre 1 c + y ∈ Set.Icc y₀ y₁) :
    Caps c x y := by
  unfold tile_faults at good
  extract_lets d low mid last parabola coeff _ _ _ half at good
  --> d low mid last : ℕ;  parabola : ℕ → ℝ;  coeff power✝ : ℕ → ℕ → ℝ;  weight✝ weights✝ : ℕ → ℕ → ℕ → ℝ
  --> half : ℕ → ℕ → ℝ
  --> good : (∑ i ∈ range (d + 1), ∑ j ∈ range (d + 1), if ∑ m ∈ range (d + 1), weights✝ 0 i m * half j m < 0 then 1 else 0) = 0
  simp only [sum_eq_zero_iff, mem_range, Ne.ite_eq_right_iff one_ne_zero, not_lt] at good
  --> good : ∀ i < d + 1, ∀ i_1 < d + 1, 0 ≤ ∑ m ∈ range (d + 1), weights✝ 0 i m * half i_1 m
  have swap (f g : ℕ → ℝ) : ∑ m ∈ range (d + 1), f m * ∑ n ∈ range (d + 1 - m), g n * coeff m n =
      ∑ n ∈ range (d + 1), g n * ∑ m ∈ range (d + 1 - n), f m * coeff m n := by
    simp only [mul_sum, mul_left_comm (f _)]
    --> ⊢ ∑ x ∈ range (d + 1), ∑ x_1 ∈ range (d + 1 - x), g x_1 * (f x * coeff x x_1) = ∑ x ∈ range (d + 1), ∑ i ∈ range (d + 1 - x), g x * (f i * coeff i x)
    exact sum_comm' (by grind only [mem_range])
  -- Apply Bernstein's test along each axis in turn.
  have above := nonneg_of_bernstein hy fun j hj => (nonneg_of_bernstein (p := half j) hx
    (good · · j hj)).trans_eq (swap _ (bernsteinWeight d y₀ y₁ j))
  -- The checker has used the one-sided term only if the whole tile is on that side.
  --> above : 0 ≤ ∑ m ∈ range (d + 1), (cap_centre 1 c + y) ^ m * ∑ m_1 ∈ range (d + 1 - m), (cap_centre 0 c + x) ^ m_1 * coeff m_1 m
  have sided : ∑ k ∈ range (2 + last), cap_weight k c * capForm c k x y ^ cap_degree c ≤
      ∑ k ∈ range 3, cap_weight k c * capPower c k x y := by
    have pos := mul_nonneg ((h.caps c hc).2.2.1 2 (by simp)) (capPower_nonneg c 2 x y)
    --> pos : 0 ≤ cap_weight 2 c * capPower c 2 x y
    unfold last
    --> ⊢ ∑ k ∈ range (2 + if cap_sextic c ≠ 0 ∨ x₁ ≤ cap_centre 0 c - cap_axis 2 2 c then 1 else 0), … ≤ …
    split_ifs with whole
    --> whole : cap_sextic c ≠ 0 ∨ x₁ ≤ cap_centre 0 c - cap_axis 2 2 c
    --> ⊢ ∑ x_1 ∈ range (2 + 1), cap_weight x_1 c * capForm c x_1 x y ^ cap_degree c ≤ …
    · have left (quartic : cap_sextic c = 0) : capForm c 2 x y ≤ 0 := by
        simp [capForm, cap_form, quartic] at whole ⊢
        --> whole : x₁ ≤ cap_centre 0 c - cap_axis 2 2 c  ⊢ x + cap_axis 2 2 c ≤ 0
        linarith [hx.2]
      simp +contextual [sum_range_succ, capPower, left]
    --> whole : ¬(cap_sextic c ≠ 0 ∨ x₁ ≤ cap_centre 0 c - cap_axis 2 2 c)
    --> ⊢ ∑ x_1 ∈ range (2 + 0), cap_weight x_1 c * capForm c x_1 x y ^ cap_degree c ≤ …
    · simpa [sum_range_succ, capPower] using pos
  refine (h.smearedLe_parabola hx hy mid).trans ?_
  --> ⊢ ∑ n ∈ range 3, level_parabola (cap_profile c) (level_below (tile_nearest (cap_profile c) x₀ x₁ y₀ y₁) 0 level_depth) mid n * Real.exp (-(fine_decay (cap_profile c) * tile_gap y₀ y₁)) * ((cap_centre 0 c + x) ^ 2 + (cap_centre 1 c + y) ^ 2) ^ n ≤ capLower c x y + ∑ k ∈ range 3, cap_weight k c * capPower c k x y
  grw [← sided, ← polyAt_expanded]
  --> ⊢ … ≤ polyAt (cap_degree c + 1) (cap_expanded c last) (cap_centre 0 c + x) (cap_centre 1 c + y)
  generalize cap_centre 0 c + x = X, cap_centre 1 c + y = Y at above
  --> X Y : ℝ;  above : 0 ≤ ∑ m ∈ range (d + 1), Y ^ m * ∑ m_1 ∈ range (d + 1 - m), X ^ m_1 * coeff m_1 m
  --> ⊢ ∑ n ∈ range 3, … * (X ^ 2 + Y ^ 2) ^ n ≤ polyAt (cap_degree c + 1) (cap_expanded c last) X Y
  obtain eq | eq : cap_degree c = 4 ∨ cap_degree c = 6 := ite_eq_or_eq ..
  all_goals
    simp [polyAt, d, eq, sum_range_succ, coeff, parabola, low, cap_choose] at above ⊢
    linarith

/-- The halves of a tile cover it. -/
theorem caps_of_fails (hc : c < cap_count) {depth : ℕ} (good : tile_fails c x₀ x₁ y₀ y₁ depth = 0)
    (hx : cap_centre 0 c + x ∈ Set.Icc x₀ x₁) (hy : cap_centre 1 c + y ∈ Set.Icc y₀ y₁) :
    Caps c x y := by
  induction depth generalizing x₀ x₁ y₀ y₁ with
  --> good : tile_fails c x₀ x₁ y₀ y₁ 0 = 0
  | zero => simp [tile_fails] at good
  | succ depth ih =>
    --> ih : ∀ {x₀ x₁ y₀ y₁ : ℝ}, tile_fails c x₀ x₁ y₀ y₁ depth = 0 → cap_centre 0 c + x ∈ Set.Icc x₀ x₁ → cap_centre 1 c + y ∈ Set.Icc y₀ y₁ → Caps c x y
    --> good : tile_fails c x₀ x₁ y₀ y₁ (depth + 1) = 0
    rw [tile_fails] at good
    --> good : (if depth + 1 = 0 then 1 else if tile_faults c x₀ x₁ y₀ y₁ = 0 then 0 else if y₁ - y₀ ≤ 2 * (x₁ - x₀) then if tile_fails c x₀ ((x₀ + x₁) / 2) y₀ y₁ (depth + 1 - 1) ≠ 0 then 1 else tile_fails c ((x₀ + x₁) / 2) x₁ y₀ y₁ (depth + 1 - 1) else if tile_fails c x₀ x₁ y₀ ((y₀ + y₁) / 2) (depth + 1 - 1) ≠ 0 then 1 else tile_fails c x₀ x₁ ((y₀ + y₁) / 2) y₁ (depth + 1 - 1)) = 0
    simp only [depth.add_one_ne_zero, ite_false, Nat.add_sub_cancel, ite_not] at good
    --> good : (if tile_faults c x₀ x₁ y₀ y₁ = 0 then 0 else if y₁ - y₀ ≤ 2 * (x₁ - x₀) then if tile_fails c x₀ ((x₀ + x₁) / 2) y₀ y₁ depth = 0 then tile_fails c ((x₀ + x₁) / 2) x₁ y₀ y₁ depth else 1 else if tile_fails c x₀ x₁ y₀ ((y₀ + y₁) / 2) depth = 0 then tile_fails c x₀ x₁ ((y₀ + y₁) / 2) y₁ depth else 1) = 0
    split_ifs at good with faults _ first first
    --> faults : tile_faults c x₀ x₁ y₀ y₁ = 0;  good : 0 = 0
    · exact h.caps_of_faults hc faults hx hy
    --> faults : ¬tile_faults c x₀ x₁ y₀ y₁ = 0;  _ : y₁ - y₀ ≤ 2 * (x₁ - x₀)
    --> first : tile_fails c x₀ ((x₀ + x₁) / 2) y₀ y₁ depth = 0
    --> good : tile_fails c ((x₀ + x₁) / 2) x₁ y₀ y₁ depth = 0
    · exact (Set.Icc_subset_Icc_union_Icc hx).elim (ih first · hy) (ih good · hy)
    --> faults : ¬tile_faults c x₀ x₁ y₀ y₁ = 0;  _ : ¬y₁ - y₀ ≤ 2 * (x₁ - x₀)
    --> first : tile_fails c x₀ x₁ y₀ ((y₀ + y₁) / 2) depth = 0
    --> good : tile_fails c x₀ x₁ ((y₀ + y₁) / 2) y₁ depth = 0
    · exact (Set.Icc_subset_Icc_union_Icc hy).elim (ih first hx) (ih good hx)

/-- **Every cap is above its profile**, once that has been smeared by the independent noise. -/
theorem above (hc : c < cap_count) (x : ℝ) (line : 2 ≤ cap_profile c → y = 0) : Caps c x y := by
  obtain ⟨width, least, pos, edge, tiles⟩ := h.caps c hc
  --> width : 0 < cap_width c;  least : 0 ≤ cap_least c;  pos : ∀ k < 3, 0 ≤ cap_weight k c
  --> edge : |level_value 0 (cap_profile c)| + ∑ m ∈ range (cap_terms c), ∑ n ∈ range (cap_terms c - m), |cap_coeff m n c| * cap_width c ^ (m + n) ≤ min (cap_weight 0 c) (cap_weight 1 c) * cap_least c ^ cap_degree c
  --> tiles : tile_fails c (cap_centre 0 c - cap_width c) (cap_centre 0 c + cap_width c) (cap_centre 1 c - cap_height c) (cap_centre 1 c + cap_height c) 150 = 0
  rcases le_total (max |x| |y|) (cap_width c) with near | far
  --> near : max |x| |y| ≤ cap_width c
  · rw [max_le_iff, abs_le, abs_le] at near
    --> near : (-cap_width c ≤ x ∧ x ≤ cap_width c) ∧ -cap_width c ≤ y ∧ y ≤ cap_width c
    refine h.caps_of_fails hc tiles ?_ ?_ <;> clear * - near line <;> grind [cap_height]
  -- Outside the square, one of the first two linear functions is large, and its power suffices.
  --> far : cap_width c ≤ max |x| |y|
  obtain ⟨s, hs, eq⟩ : ∃ s ≥ 1, max |x| |y| = cap_width c * s :=
    ⟨_, (one_le_div width).2 far, (mul_div_cancel₀ _ width.ne').symm⟩
  obtain ⟨k, hk, large⟩ : ∃ k < 2, cap_least c * s ≤ |capForm c k x y| := by
    have steep := eq ▸ le_max_abs_linear (cap_form c 0 0) (cap_form c 0 1) (cap_form c 1 0)
      (cap_form c 1 1) x y
    --> steep : |cap_form c 0 0 * cap_form c 1 1 - cap_form c 0 1 * cap_form c 1 0| / max (|cap_form c 0 0| + |cap_form c 1 0|) (|cap_form c 0 1| + |cap_form c 1 1|) * (cap_width c * s) ≤ max |cap_form c 0 0 * x + cap_form c 0 1 * y| |cap_form c 1 0 * x + cap_form c 1 1 * y|
    have shift (k) := abs_add' (cap_form c k 0 * x + cap_form c k 1 * y) (cap_form c k 2)
    --> shift : ∀ (k : ℕ), |cap_form c k 0 * x + cap_form c k 1 * y| ≤ |cap_form c k 2| + |cap_form c k 2 + (cap_form c k 0 * x + cap_form c k 1 * y)|
    simp only [cap_least, capForm, add_comm _ (cap_form c _ 2)]
    --> ⊢ ∃ k < 2, (|cap_form c 0 0 * cap_form c 1 1 - cap_form c 0 1 * cap_form c 1 0| / max (|cap_form c 0 0| + |cap_form c 1 0|) (|cap_form c 0 1| + |cap_form c 1 1|) * cap_width c - (|cap_form c 0 2| + |cap_form c 1 2|)) * s ≤ |cap_form c k 2 + (cap_form c k 0 * x + cap_form c k 1 * y)|
    refine (le_max_iff.1 steep).elim (fun _ => ⟨0, two_pos, ?_⟩) fun _ => ⟨1, one_lt_two, ?_⟩ <;>
      nlinarith only [‹_ ≤ |_|›, shift 0, shift 1, hs, abs_nonneg (cap_form c 0 2),
        abs_nonneg (cap_form c 1 2)]
  refine (h.smearedLe_top _ _ _).trans <| (le_polyAt_add (d := cap_degree c)
    (by grind only [cap_terms, cap_degree]) width hs eq.le edge).trans (add_le_add_right ?_ _)
  --> ⊢ min (cap_weight 0 c) (cap_weight 1 c) * cap_least c ^ cap_degree c * s ^ cap_degree c ≤ ∑ k ∈ range 3, cap_weight k c * capPower c k x y
  refine (single_le_sum (fun k hk => mul_nonneg (pos k (mem_range.1 hk)) (capPower_nonneg ..))
    (mem_range_succ_iff.2 hk.le)).trans' ?_
  --> ⊢ … ≤ cap_weight k c * capPower c k x y
  rw [capPower, ite_eq_right (by omega), ← (even_cap_degree c).pow_abs (capForm ..), mul_assoc,
    ← mul_pow]
  --> ⊢ … * (cap_least c * s) ^ cap_degree c ≤ cap_weight k c * |capForm c k x y| ^ cap_degree c
  gcongr
  --> ⊢ 0 ≤ cap_weight k c
  exacts [pos k (by omega), by interval_cases k <;> simp]

end CapFacts

end Jellium.Flow

end Flow.CapFacts

section Flow.ProbeFacts

/-! # The probes from their certificate

A probe is a pair of linear functions of the displacements, such as the two components of a bond.
Each is the sum of three parts: a combination of two orthonormal linear forms `z` in `ζ`, a small
nonlinear polynomial in `ζ`, and independent noise.

A *stretched* probe has its nonlinear part stretched as in `Flow.Nelson`, so that its fourth moments
bound sixth ones. A *guided* probe serves a test, which has only one function, so the data may
choose its second form freely. -/

open Numerics MvPolynomial Jellium.Crystal
open scoped RealInnerProductSpace Nat

namespace Jellium.Flow

variable {p a : ℕ} {m y : Fin lattice_dim → Poly lattice_dim}

/-- The assertions about the probes. -/
structure ProbeFacts : Prop extends SymmetryFacts where
  plane : lattice_dim = 2
  sites : ∀ p < probe_count, ∀ j < probe_length p, probe_site p j < site_count ∧
    site_distance (probe_site p j) + flow_radius < site_reach ∧
      ∀ k < probe_length p, k = j ∨ probe_site p k ≠ probe_site p j
  sizes : ∀ p < probe_count, 0 < probe_norm p ∧ 0 < probe_width p ∧ 0 < probe_height p
  fourths : ∀ f < fourth_count, fourth_probe f < probe_count

/-- The linear part of the origin's displacement. -/
noncomputable def linearPart (k : Fin lattice_dim) : Poly lattice_dim := ∑ i ∈ siteBall flow_radius,
  ∑ c : Fin lattice_dim, flow_linear k (siteNumber i) c • X (i, false, c)

/-- Function `a` of probe `p`, if the origin's displacement is `m`. -/
noncomputable def probeOf (m : Fin lattice_dim → Poly lattice_dim) (p a : ℕ) : Poly lattice_dim :=
  ∑ j ∈ .range (probe_length p), ∑ c : Fin lattice_dim,
    probe_coeff p j a c • shift (numberedSite (probe_site p j)) (m c)

/-- The coefficients of `t₀ z₀ + t₁ z₁`. -/
noncomputable def probeTilt (p : ℕ) (t₀ t₁ : ℝ) (v : Var lattice_dim) : ℝ :=
  if v.1 ∈ box _ site_box ∧ v.2.1 = false then t₀ * probe_direction p 0 (siteNumber v.1) v.2.2 +
    t₁ * probe_direction p 1 (siteNumber v.1) v.2.2 else 0

theorem shift_stretch (i : Site lattice_dim) (r : ℝ) (P : Poly lattice_dim) :
    shift i (stretch r P) = stretch r (shift i P) := by
  have step (v P) : shift i (create v P) = create (i + v.1, v.2) (shift i P) := by
    simp [shift, create_apply, ← pderiv_rename (shiftVar_injective i)]
  induction P using create_induction <;> simp [stretch_create, *]

/-- Function `a` of probe `p` for the nonlinear part `y`, with the probe's stretch. -/
noncomputable def probed (y : Fin lattice_dim → Poly lattice_dim) (p a : ℕ) : Poly lattice_dim :=
  stretch (probe_stretch p) (probeOf y p a)

theorem probed_plain (h : probe_stretched p = 0) : probed y p a = probeOf y p a := by
  simp [probed, probe_stretch, h]

/-- The polynomial of fourth moment `f`, with its tilt. -/
noncomputable def fourthOf (y : Fin lattice_dim → Poly lattice_dim) (f : ℕ) : Poly lattice_dim :=
  tilt (probeTilt (fourth_probe f) (fourth_tilt f) 0) (probed y (fourth_probe f) (fourth_axis f))

/-- The linear form in `ζ` with the given table of coefficients. -/
noncomputable def tableForm (e : ℕ → ℕ → ℝ) : Poly lattice_dim :=
  ∑ i ∈ box _ site_box, ∑ c : Fin lattice_dim, e (siteNumber i) c • X (i, false, c)

/-- The two orthonormal linear forms of probe `p`. -/
noncomputable def probeFrame (p : ℕ) (k : Fin 2) : Poly lattice_dim :=
  tableForm (probe_direction p k)

/-- A row of the data nearly gives a moment of `Y` at every tilt of probe `p`, and so at each `z`.
-/
def KnowsMoment (row p : ℕ) (Y : ℕ → Poly lattice_dim) (i j : ℕ) : Prop :=
  letI orders := Finset.range (probe_size (i + j))
  ∃ c : ℕ → ℕ → ℝ,
    (∀ t₀ t₁, mean (tilt (probeTilt p t₀ t₁) (Y 0 ^ i * Y 1 ^ j)) =
      ∑ k ∈ orders, ∑ l ∈ orders, c k l * t₀ ^ k * t₁ ^ l) ∧
    √(∑ k ∈ orders, ∑ l ∈ orders, k ! * l ! * (c k l - probe_moment row i j k l) ^ 2) ≤
      probe_error row (i + j)

/-- All that we need to know about the nonlinear part `y` of the state. The rest of this part
assumes it, and `KineticFacts.isProbedFlow` proves it. -/
structure IsProbedFlow (y : Fin lattice_dim → Poly lattice_dim) (T : ℝ) : Prop
    extends IsFlow crystal (linearPart + y) flow_noise flow_radius T where
  nonlinear (k : Fin lattice_dim) (v : Var lattice_dim) : mean (pderiv v (y k)) = 0
  covariant : ∀ g < turn_total,
    IsCovariant (turnSite g) (turnMatrix g) linearPart ∧ IsCovariant (turnSite g) (turnMatrix g) y
  moment_near : ∀ p < probe_count, ∀ i j, i + j ≤ probe_known p j → KnowsMoment p p (probed y p) i j
  /-- One probe has the order 4, and we also know its moments if we stretch it across `z`. -/
  stretched_near : ∀ i j, i + j ≤ 4 → KnowsMoment (probe_full 1) probe_exact
    (fun a => across (probeFrame probe_exact) √(5 / 3) (probeOf y probe_exact a)) i j
  /-- The fourth moments of the others are bounded only for a few tilts. -/
  fourth_le : ∀ f < fourth_count, mean ((fourthOf y f - C (fourth_centre f)) ^ 4) ≤ fourth_value f
  /-- This makes a long bond's third moments small. -/
  reversal : ∀ p < probe_count, probe_bond p ≠ 0 → ∃ f : Var _ → Var _, f.Injective ∧
    ∑ a ∈ .range 2, mean ((probed y p a + rename f (probed y p a)) ^ 2) ≤ probe_overlap p

theorem probeOf_add : probeOf (m + y) p a = probeOf m p a + probeOf y p a := by
  simp [probeOf, Finset.sum_add_distrib]

/-! ## The linear part -/

theorem tableForm_mem (e : ℕ → ℕ → ℝ) : tableForm e ∈ linearForms _ :=
  sum_mem fun _ _ => Submodule.sum_smul_mem _ _ fun _ _ => X_mem_linearForms _

theorem mean_pderiv_tableForm (e : ℕ → ℕ → ℝ) (v : Var lattice_dim) :
    mean (pderiv v (tableForm e)) =
      if v.1 ∈ box _ site_box ∧ v.2.1 = false then e (siteNumber v.1) v.2.2 else 0 := by
  simp [tableForm, Pi.single_apply, Prod.ext_iff, ite_and, apply_ite mean]

/-- The covariance of two linear forms is the dot product of their tables. -/
theorem mean_tableForm_mul (e e' : ℕ → ℕ → ℝ) : mean (tableForm e * tableForm e') =
    ∑ n ∈ .range site_count, ∑ c ∈ .range lattice_dim, e n c * e' n c := by
  rw [tableForm]
  --> ⊢ mean ((∑ i ∈ box lattice_dim site_box, ∑ c, e (siteNumber i) ↑c • X (i, false, c)) * tableForm e') = …
  simp +contextual only [Finset.sum_mul, map_sum, smul_mul_assoc, map_smul, mean_X_mul,
    mean_pderiv_tableForm, and_self, ite_true]
  --> ⊢ ∑ x ∈ box lattice_dim site_box, ∑ x_1, e (siteNumber x) ↑x_1 • e' (siteNumber x) ↑x_1 = …
  rw [sum_box]
  --> ⊢ ∑ n ∈ Finset.range ((2 * site_box + 1) ^ lattice_dim), ∑ x, e (siteNumber (boxSite lattice_dim site_box n)) ↑x • e' (siteNumber (boxSite lattice_dim site_box n)) ↑x = …
  exact Finset.sum_congr rfl fun n hn => by
    --> n : ℕ;  hn : n ∈ Finset.range site_count
    --> ⊢ ∑ x, e (siteNumber (boxSite lattice_dim site_box n)) ↑x • e' (siteNumber (boxSite lattice_dim site_box n)) ↑x = ∑ c ∈ Finset.range lattice_dim, e n c * e' n c
    simp [siteNumber, boxIndex_boxSite (Finset.mem_range.1 hn), Finset.sum_range]

/-- Probes of one shape differ only in their stretch. -/
theorem eq_of_shape_eq {p' : ℕ} (h : probe_shape p = probe_shape p') :
    probeOf y p a = probeOf y p' a ∧ probeFrame p = probeFrame p' := by
  have coeff : probe_coeff p = probe_coeff p' := by
    unfold probe_coeff probe_norm probe_arrow probe_length
    rw [h]
  have linear : probe_linear p = probe_linear p' := by
    unfold probe_linear probe_guided probe_site probe_length
    rw [h, coeff]
  unfold probeFrame probe_direction
  --> ⊢ probeOf y p a = probeOf y p' a ∧ (fun k => tableForm fun n c => if ↑k = 0 then probe_linear p 0 n c / probe_width p else (probe_linear p 1 n c - probe_shear p * (probe_linear p 0 n c / probe_width p)) / probe_height p) = fun k => tableForm fun n c => if ↑k = 0 then probe_linear p' 0 n c / probe_width p' else (probe_linear p' 1 n c - probe_shear p' * (probe_linear p' 0 n c / probe_width p')) / probe_height p'
  simp only [probeOf, probe_height, probe_shear, probe_width, probe_cov, probe_site, probe_length,
    linear, coeff, h, and_self]

theorem slopes_probeFrame (p : ℕ) (t₀ t₁ : ℝ) :
    slopes (t₀ • probeFrame p 0 + t₁ • probeFrame p 1) = probeTilt p t₀ t₁ := by
  ext v
  --> v : Var lattice_dim  ⊢ slopes (t₀ • probeFrame p 0 + t₁ • probeFrame p 1) v = probeTilt p t₀ t₁ v
  simp [slopes, probeFrame, mean_pderiv_tableForm, probeTilt, ite_add_ite]

namespace ProbeFacts

variable (h : ProbeFacts) (hp : p < probe_count)
include h hp

/-- Unless a guide replaces it, the tabulated form is the linear part of the function. -/
theorem probeOf_linearPart (plain : a * probe_guided p = 0) :
    probeOf linearPart p a = tableForm (probe_linear p a) := by
  simp only [tableForm, probe_linear, ite_eq_right (not_not.2 plain), Finset.sum_smul,
    Finset.sum_comm (t := .range (probe_length p))]
  --> ⊢ probeOf linearPart p a = ∑ y ∈ Finset.range (probe_length p), ∑ x ∈ box lattice_dim site_box, ∑ x_1, (if probe_site p y ≤ siteNumber x + site_origin then if slot_near 1 (siteNumber x + site_origin - probe_site p y) = 0 then 0 else ∑ b ∈ Finset.range lattice_dim, probe_coeff p y a b * flow_linear b (siteNumber x + site_origin - probe_site p y) ↑x_1 else 0) • X (x, false, x_1)
  refine Finset.sum_congr rfl fun j hj => ?_
  --> j : ℕ;  hj : j ∈ Finset.range (probe_length p)
  --> ⊢ ∑ c, probe_coeff p j a ↑c • (shift (numberedSite (probe_site p j))) (linearPart c) = ∑ x ∈ box lattice_dim site_box, ∑ x_1, (if probe_site p j ≤ siteNumber x + site_origin then if slot_near 1 (siteNumber x + site_origin - probe_site p j) = 0 then 0 else ∑ b ∈ Finset.range lattice_dim, probe_coeff p j a b * flow_linear b (siteNumber x + site_origin - probe_site p j) ↑x_1 else 0) • X (x, false, x_1)
  obtain ⟨lt, reach, -⟩ := h.sites p hp j (Finset.mem_range.1 hj)
  --> lt : probe_site p j < site_count;  reach : site_distance (probe_site p j) + flow_radius < site_reach
  obtain ⟨s, num, eq⟩ : ∃ s, IsNumbered s ∧ probe_site p j = siteNumber s :=
    ⟨_, isNumbered_numberedSite _, (siteNumber_numberedSite lt).symm⟩
  rw [eq, site_distance_eq, num.site_eq] at reach
  -- All the sites that `s` depends on have numbers, and those add up like the sites.
  --> reach : ‖(sitePos crystal) s‖ + flow_radius < site_reach
  have mem {i} := h.mem_siteBall (i := i) ((le_add_of_nonneg_left (norm_nonneg _)).trans_lt reach)
  --> mem : ∀ {i : Site lattice_dim}, i ∈ siteBall flow_radius ↔ ‖(sitePos crystal) i‖ ≤ flow_radius
  have inside {i} (hi : i ∈ siteBall flow_radius) : IsNumbered (s + i) :=
    h.isNumbered (reach.trans_le' (by grw [map_add, norm_add_le, mem.1 hi]))
  have add {i} (hi : i ∈ siteBall flow_radius) :=
    siteNumber_add num (isNumbered_of_mem hi) (inside hi)
  --> add : ∀ {i : Site lattice_dim}, i ∈ siteBall flow_radius → siteNumber (s + i) + site_origin = siteNumber s + siteNumber i
  simp only [eq, num.site_eq, linearPart, map_sum, Finset.smul_sum,
    Finset.sum_comm (t := siteBall _)]
  -- So the table has the flow's terms, moved by `s`, and no others.
  refine Finset.sum_of_injOn (s + ·) (add_right_injective s).injOn (fun _ => inside)
    (fun i hi out => ?_) fun i hi => ?_
  --> i : Site lattice_dim;  hi : i ∈ box lattice_dim site_box
  --> out : i ∉ (fun x => s + x) '' ↑(siteBall flow_radius)
  --> ⊢ ∑ x, (if siteNumber s ≤ siteNumber i + site_origin then if slot_near 1 (siteNumber i + site_origin - siteNumber s) = 0 then 0 else ∑ x_1 ∈ Finset.range lattice_dim, probe_coeff p j a x_1 * flow_linear x_1 (siteNumber i + site_origin - siteNumber s) ↑x else 0) • X (i, false, x) = 0
  · suffices siteNumber s ≤ siteNumber i + site_origin →
        slot_near 1 (siteNumber i + site_origin - siteNumber s) = 0 by simp +contextual [this]
    refine fun le => by_contra fun near => out ?_
    --> le : siteNumber s ≤ siteNumber i + site_origin
    --> near : ¬slot_near 1 (siteNumber i + site_origin - siteNumber s) = 0
    --> ⊢ i ∈ (fun x => s + x) '' ↑(siteBall flow_radius)
    obtain ⟨lt, near⟩ : _ ∧ _ := by simpa +contextual [slot_near, site_near] using near
    --> lt : siteNumber i + site_origin - siteNumber s < site_count
    --> near : site_distance ((siteNumber i + site_origin - siteNumber s) % site_count) ≤ flow_radius
    rw [Nat.mod_eq_of_lt lt, site_distance_eq, ← mem] at near
    --> near : numberedSite (siteNumber i + site_origin - siteNumber s) ∈ siteBall flow_radius
    have := add near
    --> this : siteNumber (s + numberedSite (siteNumber i + site_origin - siteNumber s)) + site_origin = siteNumber s + siteNumber (numberedSite (siteNumber i + site_origin - siteNumber s))
    rw [siteNumber_numberedSite lt] at this
    --> this : … = siteNumber s + …
    exact ⟨_, near, ((inside near).number_inj hi).1 (by omega)⟩
  --> i : Site lattice_dim;  hi : i ∈ siteBall flow_radius
  --> ⊢ ∑ x, ∑ x_1, probe_coeff p j a ↑x • (shift s) (flow_linear (↑x) (siteNumber i) ↑x_1 • X (i, false, x_1)) = ∑ x, (if siteNumber s ≤ siteNumber (s + i) + site_origin then if slot_near 1 (siteNumber (s + i) + site_origin - siteNumber s) = 0 then 0 else ∑ x_1 ∈ Finset.range lattice_dim, probe_coeff p j a x_1 * flow_linear x_1 (siteNumber (s + i) + site_origin - siteNumber s) ↑x else 0) • X (s + i, false, x)
  · have own := isNumbered_of_mem hi
    --> own : IsNumbered i
    rw [Finset.sum_comm]
    --> ⊢ ∑ y, ∑ x, probe_coeff p j a ↑x • (shift s) (flow_linear (↑x) (siteNumber i) ↑y • X (i, false, y)) = …
    simp [add hi, slot_near, site_near, own.lt, Nat.mod_eq_of_lt, site_distance_eq, own.site_eq,
      mem.1 hi, Finset.sum_range, Finset.sum_smul, smul_smul]

theorem linear_zero : tableForm (probe_linear p 0) = probe_width p • probeFrame p 0 := by
  simp [probeFrame, tableForm, probe_direction, Finset.smul_sum, smul_smul,
    mul_div_cancel₀ _ (h.sizes p hp).2.1.ne']

theorem linear_one : tableForm (probe_linear p 1) =
    probe_height p • probeFrame p 1 + probe_shear p • probeFrame p 0 := by
  simp [probeFrame, tableForm, probe_direction, Finset.smul_sum, smul_smul,
    mul_div_cancel₀ _ (h.sizes p hp).2.2.ne', sub_smul]

/-- The numerics make the two forms orthonormal, as Gram and Schmidt would. -/
theorem isFrame : IsFrame (probeFrame p) := by
  obtain ⟨-, width, height⟩ := h.sizes p hp
  --> width : 0 < probe_width p;  height : 0 < probe_height p
  have h₀ : probe_width p ^ 2 = _ := Real.sq_sqrt (Real.sqrt_pos.1 width).le
  --> h₀ : probe_width p ^ 2 = probe_cov p 0 0
  have h₁ : probe_shear p * probe_width p = _ := div_mul_cancel₀ _ width.ne'
  --> h₁ : probe_shear p * probe_width p = probe_cov p 0 1
  have h₂ : probe_height p ^ 2 = _ := Real.sq_sqrt (Real.sqrt_pos.1 height).le
  --> h₂ : probe_height p ^ 2 = probe_cov p 1 1 - probe_shear p ^ 2
  simp only [probe_cov, ← mean_tableForm_mul, h.linear_zero hp, h.linear_one hp, mul_add, add_mul,
    map_add, smul_mul_smul, map_smul, smul_eq_mul, mul_comm (probeFrame p 1) (probeFrame p 0)]
    at h₀ h₁ h₂
  --> h₀ : probe_width p ^ 2 = probe_width p * probe_width p * mean (probeFrame p 0 * probeFrame p 0)
  --> h₁ : probe_shear p * probe_width p = probe_width p * probe_height p * mean (probeFrame p 0 * probeFrame p 1) + probe_width p * probe_shear p * mean (probeFrame p 0 * probeFrame p 0)
  --> h₂ : probe_height p ^ 2 = probe_height p * probe_height p * mean (probeFrame p 1 * probeFrame p 1) + probe_shear p * probe_height p * mean (probeFrame p 0 * probeFrame p 1) + (probe_height p * probe_shear p * mean (probeFrame p 0 * probeFrame p 1) + probe_shear p * probe_shear p * mean (probeFrame p 0 * probeFrame p 0)) - probe_shear p ^ 2
  refine ⟨fun _ => tableForm_mem _, ?_⟩
  --> ⊢ ∀ (i j : Fin 2), mean (probeFrame p i * probeFrame p j) = if i = j then 1 else 0
  simp only [Fin.forall_fin_two, mul_comm (probeFrame p 1) (probeFrame p 0)]
  --> ⊢ ((mean (probeFrame p 0 * probeFrame p 0) = if True then 1 else 0) ∧ mean (probeFrame p 0 * probeFrame p 1) = if 0 = 1 then 1 else 0) ∧ (mean (probeFrame p 0 * probeFrame p 1) = if 1 = 0 then 1 else 0) ∧ mean (probeFrame p 1 * probeFrame p 1) = if True then 1 else 0
  have := width.ne'
  --> this : probe_width p ≠ 0
  have := height.ne'
  --> this : probe_height p ≠ 0
  grind only

/-! ## The independent noise -/

omit hp in
/-- At each site, the two functions look along perpendicular vectors of the same length. -/
theorem sum_coeff_mul (j : ℕ) (a b : Fin 2) :
    ∑ c : Fin lattice_dim, probe_coeff p j a c * probe_coeff p j b c =
      if a = b then site_distance (probe_arrow p j) ^ 2 / probe_norm p ^ 2 else 0 := by
  rw [site_distance, box_distance, Real.sq_sqrt (by positivity), h.plane]
  --> ⊢ … = if a = b then (∑ l ∈ Finset.range 2, box_position site_box (probe_arrow p j) l ^ 2) / probe_norm p ^ 2 else 0
  fin_cases a <;> fin_cases b <;> simp [probe_coeff, site_position, Finset.sum_range_succ] <;> ring

/-- So a probe sees the independent noise as one standard normal vector. -/
theorem isFrame_noise : IsFrame fun a : Fin 2 => probeOf (fun k => X (0, true, k)) p a := by
  refine ⟨fun _ => sum_mem fun _ _ => Submodule.sum_smul_mem _ _ (by simp [X_mem_linearForms]),
    fun a b => ?_⟩
  --> a b : Fin 2  ⊢ mean (… * probeOf (fun k => X (0, true, k)) p ↑b) = if a = b then 1 else 0
  trans ∑ j ∈ .range (probe_length p), ∑ c : Fin lattice_dim,
    probe_coeff p j a c * probe_coeff p j b c
  --> ⊢ … = ∑ j ∈ Finset.range (probe_length p), ∑ c, probe_coeff p j ↑a ↑c * probe_coeff p j ↑b ↑c
  · rw [probeOf, probeOf, Finset.sum_mul_sum, map_sum]
    --> ⊢ ∑ x ∈ Finset.range (probe_length p), mean (∑ j ∈ Finset.range (probe_length p), (∑ c, probe_coeff p x ↑a ↑c • (shift (numberedSite (probe_site p x))) (X (0, true, c))) * ∑ c, probe_coeff p j ↑b ↑c • (shift (numberedSite (probe_site p j))) (X (0, true, c))) = …
    refine Finset.sum_congr rfl fun j hj => ?_
    --> j : ℕ;  hj : j ∈ Finset.range (probe_length p)
    --> ⊢ mean (∑ j_1 ∈ Finset.range (probe_length p), (∑ c, probe_coeff p j ↑a ↑c • …) * ∑ c, probe_coeff p j_1 ↑b ↑c • (shift (numberedSite (probe_site p j_1))) (X (0, true, c))) = …
    rw [map_sum, Finset.sum_eq_single_of_mem j hj fun k hk ne => ?_]
    --> ⊢ mean (… * ∑ c, probe_coeff p j ↑b ↑c • (shift (numberedSite (probe_site p j))) (X (0, true, c))) = …
    · simp [Finset.sum_mul_sum, isFrame_X.mean_mul, mul_comm (probe_coeff p j b _)]
    --> k : ℕ;  hk : k ∈ Finset.range (probe_length p);  ne : k ≠ j
    --> ⊢ mean (… * ∑ c, probe_coeff p k ↑b ↑c • (shift (numberedSite (probe_site p k))) (X (0, true, c))) = 0
    rw [Finset.mem_range] at hj hk
    --> hj : j < probe_length p;  hk : k < probe_length p
    obtain ⟨lt, -, distinct⟩ := h.sites p hp j hj
    --> lt : probe_site p j < site_count
    --> distinct : ∀ k < probe_length p, k = j ∨ probe_site p k ≠ probe_site p j
    have : numberedSite (probe_site p j) ≠ numberedSite (probe_site p k) :=
      injOn_boxSite.ne (Finset.mem_range.2 lt) (Finset.mem_range.2 (h.sites p hp k hk).1)
        ((distinct k hk).resolve_left ne).symm
    simp [Finset.sum_mul_sum, isFrame_X.mean_mul, this]
  --> ⊢ ∑ j ∈ Finset.range (probe_length p), ∑ c, probe_coeff p j ↑a ↑c * probe_coeff p j ↑b ↑c = if a = b then 1 else 0
  · have pos := Real.sqrt_pos.1 (h.sizes p hp).1
    --> pos : 0 < ∑ j ∈ Finset.range (probe_length p), site_distance (probe_arrow p j) ^ 2
    simp [h.sum_coeff_mul, ← Finset.sum_div, probe_norm, pos.le, pos.ne']

end ProbeFacts

end Jellium.Flow

end Flow.ProbeFacts

section Flow.SexticFacts

/-! # Sixth moments, given `z`

For the probe of order 4, we nearly know the stretched fourth moment `S` of each linear function of
the nonlinear parts, at each `z`. By Nelson's inequality its sixth moment is at most `S ^ (3 / 2)`.
That is at most `(1 + 3 * S ^ 2) / 4`, which is a polynomial in `z`, so we can integrate it. Nothing
is lost in this last step where `S = 1`, and each cap scales its functions to suit. -/

open Numerics MvPolynomial Finset
open scoped Nat

namespace Jellium.Flow

variable {i j k l n : ℕ} {y : Fin lattice_dim → Poly lattice_dim} {T : ℝ}

theorem given_hermite_eq (k n : ℕ) : given_hermite k n = (Polynomial.hermite k).coeff n := by
  induction k generalizing n with
  --> ⊢ given_hermite 0 n = ↑((Polynomial.hermite 0).coeff n)
  | zero => simp [given_hermite, Polynomial.coeff_one]
  | succ k ih =>
    --> ih : ∀ (n : ℕ), given_hermite k n = ↑((Polynomial.hermite k).coeff n)
    --> ⊢ given_hermite (k + 1) n = ↑((Polynomial.hermite (k + 1)).coeff n)
    rw [given_hermite, ite_eq_left_iff (y := (0 : ℝ)).2 fun large : ¬n + 1 < k + 1 => by
      --> large : ¬n + 1 < k + 1  ⊢ 0 = ↑(n + 1) * given_hermite (k + 1 - 1) (n + 1)
      simp [ih, Polynomial.coeff_hermite_of_lt (not_lt.1 large)]]
    --> ⊢ (if k + 1 = 0 then if n = 0 then 1 else 0 else (if n = 0 then 0 else given_hermite (k + 1 - 1) (n - 1)) - ↑(n + 1) * given_hermite (k + 1 - 1) (n + 1)) = …
    cases n <;> simp [ih, Polynomial.coeff_derivative, mul_comm]

/-- The product of two Hermite polynomials. -/
noncomputable def hermiteAt (k l : ℕ) (s t : ℝ) : ℝ :=
  draw (hermiteIn 0 k) ![s, t] * draw (hermiteIn 1 l) ![s, t]

/-- The checker's table gives its coefficients. -/
theorem hasSeries_hermite (hk : k ∈ range (n + 1)) (hl : l ∈ range (n + 1)) :
    HasSeries n (hermiteAt k l) fun a b => given_hermite k a * given_hermite l b := by
  rw [mem_range] at hk hl
  --> hk : k < n + 1;  hl : l < n + 1
  have le {k a} (hk : k < n + 1) (ne : given_hermite k a ≠ 0) : a ≤ n := le_of_not_gt fun _ =>
    ne (by rw [given_hermite_eq, Polynomial.coeff_hermite_of_lt (by omega), Int.cast_zero])
  refine ⟨fun ne => (mul_ne_zero_iff.1 ne).imp (le hk) (le hl), fun s t => ?_⟩
  --> s t : ℝ
  --> ⊢ hermiteAt k l s t = ∑ k_1 ∈ range (n + 1), ∑ l_1 ∈ range (n + 1), given_hermite k k_1 * given_hermite l l_1 * s ^ k_1 * t ^ l_1
  simp [hermiteAt, draw_hermiteIn _ hk, draw_hermiteIn _ hl, sum_mul_sum, given_hermite_eq,
    mul_assoc, mul_left_comm (s ^ _)]

/-- What the data claim for a stretched moment, where `z` is `√(5 / 3)` times `(s, t)`. -/
noncomputable def sexticMoment (i j : ℕ) (s t : ℝ) : ℝ := ∑ k ∈ range (probe_size (i + j)),
  ∑ l ∈ range (probe_size (i + j)), probe_moment (probe_full 1) i j k l * hermiteAt k l s t

/-- A bound on the square of its error, if it has the order `n`. -/
noncomputable def sexticDoubt (n : ℕ) (s t : ℝ) : ℝ := probe_error (probe_full 1) n ^ 2 *
  ∑ k ∈ range (probe_size n), ∑ l ∈ range (probe_size n),
    (k ! * l ! : ℝ)⁻¹ * (hermiteAt k l s t * hermiteAt k l s t)

/-- The polynomials in our bound on `3 * S ^ 2 / 4`. -/
noncomputable def sexticSquare (m n : ℕ) (z : Fin 2 → ℝ) : ℝ := ∑ k ∈ range (probe_size (m + n)),
  ∑ l ∈ range (probe_size (m + n)), sextic_square m n k l * (z 0 ^ k * z 1 ^ l)

/-- They multiply the stretched moments in pairs, and add an allowance for their errors. -/
theorem sexticSquare_eq (m n : ℕ) (s t : ℝ) : sexticSquare m n (√(5 / 3) • ![s, t]) =
    ∑ i ∈ range (m + 1), ∑ j ∈ range (n + 1), if i + j ≤ 4 ∧ m - i + (n - j) ≤ 4 then
      3 / 4 * (1 + sextic_slack) * cap_trinomial 4 1 1 1 i j *
      cap_trinomial 4 1 1 1 (m - i) (n - j) *
        (sexticMoment i j s t * sexticMoment (m - i) (n - j) s t +
          if i = m - i ∧ j = n - j then 15 / sextic_slack * sexticDoubt (i + j) s t else 0)
      else 0 := by
  have moment {i j} (le : i + j ≤ 4) :
      HasSeries ((i + j) * flow_degree) (sexticMoment i j) (sextic_moment i j) := by
    have series : HasSeries _ (sexticMoment i j) _ :=
      .sum fun _ hk => .sum fun _ hl => (hasSeries_hermite hk hl).const_mul _
    --> series : HasSeries ((i + j) * flow_degree) (sexticMoment i j) fun k l => ∑ i_1 ∈ range (probe_size (i + j)), ∑ i_2 ∈ range (probe_size (i + j)), probe_moment (probe_full 1) i j i_1 i_2 * (given_hermite i_1 k * given_hermite i_2 l)
    exact series.congr (fun _ _ => rfl) fun a b => left_eq_ite_iff.2 <| not_imp_comm.1
      fun ne => ⟨le, Nat.lt_succ_of_le (max_le_iff.2 (series.le ne))⟩
  have doubt (o) (eq : o + o = m + n) : HasSeries ((m + n) * flow_degree) (sexticDoubt o)
      fun a b => probe_error (probe_full 1) o ^ 2 * (sextic_kernel o a * sextic_kernel o b) := by
    refine .const_mul (.congr (.sum fun _ hk => .sum fun _ hl => ((hasSeries_hermite hk hl).mul
      (hasSeries_hermite hk hl) (eq ▸ (add_mul ..).symm)).const_mul _) (fun _ _ => rfl) ?_) _
    --> ⊢ ∀ (k l : ℕ), ∑ i ∈ range (o * flow_degree + 1), ∑ i_1 ∈ range (o * flow_degree + 1), (↑i ! * ↑i_1 !)⁻¹ * ∑ a ∈ range (k + 1), ∑ b ∈ range (l + 1), given_hermite i a * given_hermite i_1 b * (given_hermite i (k - a) * given_hermite i_1 (l - b)) = sextic_kernel o k * sextic_kernel o l
    simp only [sextic_kernel, sum_mul_sum]
    --> ⊢ ∀ (k l : ℕ), … = ∑ x ∈ range (probe_size o), ∑ x_1 ∈ range (probe_size o), ∑ i ∈ range (k + 1), ∑ j ∈ range (l + 1), given_hermite x i * given_hermite x (k - i) / ↑x ! * (given_hermite x_1 j * given_hermite x_1 (l - j) / ↑x_1 !)
    simp only [mul_sum, probe_size]
    --> ⊢ ∀ (k l : ℕ), ∑ x ∈ range (o * flow_degree + 1), ∑ x_1 ∈ range (o * flow_degree + 1), ∑ x_2 ∈ range (k + 1), ∑ i ∈ range (l + 1), (↑x ! * ↑x_1 !)⁻¹ * (given_hermite x x_2 * given_hermite x_1 i * (given_hermite x (k - x_2) * given_hermite x_1 (l - i))) = ∑ x ∈ range (o * flow_degree + 1), ∑ x_1 ∈ range (o * flow_degree + 1), …
    exact fun _ _ => by congr! 4; /-> a✝³ : x✝³ ∈ range (o * flow_degree + 1);  a✝² : x✝² ∈ range (o * flow_degree + 1);  a✝¹ : x✝¹ ∈ range (x✝⁵ + 1);  a✝ : x✝ ∈ range (x✝⁴ + 1)  ⊢ (↑x✝³! * ↑x✝²!)⁻¹ * (given_hermite x✝³ x✝¹ * given_hermite x✝² x✝ * (given_hermite x✝³ (x✝⁵ - x✝¹) * given_hermite x✝² (x✝⁴ - x✝))) = given_hermite x✝³ x✝¹ * given_hermite x✝³ (x✝⁵ - x✝¹) / ↑x✝³! * (given_hermite x✝² x✝ * given_hermite x✝² (x✝⁴ - x✝) / ↑x✝²!) -/ ring
  have series := HasSeries.sum (I := range (m + 1)) fun i _ => .sum (I := range (n + 1)) fun j _ =>
    .ite fun (low : i + j ≤ 4 ∧ m - i + (n - j) ≤ 4) => .const_mul (.add
      ((moment low.1).mul (moment low.2) (by rw [← add_mul]; congr 1; /-> i : ℕ;  x✝¹ : i ∈ range (m + 1);  j : ℕ;  x✝ : j ∈ range (n + 1);  low : i + j ≤ 4 ∧ m - i + (n - j) ≤ 4  ⊢ i + j + (m - i + (n - j)) = m + n -/ grind))
      (.ite fun (_ : i = m - i ∧ j = n - j) =>
        (doubt (i + j) (by omega)).const_mul (15 / sextic_slack)))
      (3 / 4 * (1 + sextic_slack) * cap_trinomial 4 1 1 1 i j *
        cap_trinomial 4 1 1 1 (m - i) (n - j))
  refine .trans (sum_congr rfl fun a ha => sum_congr rfl fun b hb => ?_) (series.eq s t).symm
  --> a : ℕ;  ha : a ∈ range (probe_size (m + n));  b : ℕ;  hb : b ∈ range (probe_size (m + n))  ⊢ (long)
  have cancel (c : ℝ) : c / √(5 / 3) ^ (a + b) * ((√(5 / 3) * s) ^ a * (√(5 / 3) * t) ^ b) =
      c * s ^ a * t ^ b := by simp only [mul_pow, pow_add]; /-> ⊢ c / (√(5 / 3) ^ a * √(5 / 3) ^ b) * (√(5 / 3) ^ a * s ^ a * (√(5 / 3) ^ b * t ^ b)) = c * s ^ a * t ^ b -/ field
  rw [sextic_square, ite_eq_left (max_lt (mem_range.1 ha) (mem_range.1 hb))]
  exact (cancel _).trans (by norm_num [mul_assoc])

namespace IsProbedFlow

variable (h : IsProbedFlow y T) (frame : IsFrame (probeFrame probe_exact))
include h frame

/-- The errors of the coefficients bound the error at each point, by Cauchy and Schwarz. -/
theorem sq_le_sexticDoubt (le : i + j ≤ 4) (s t : ℝ) :
    letI W a := stretch √(5 / 3)
      (given (probeFrame probe_exact) (√(5 / 3) • ![s, t]) (probeOf y probe_exact a))
    (mean (W 0 ^ i * W 1 ^ j) - sexticMoment i j s t) ^ 2 ≤ sexticDoubt (i + j) s t := by
  obtain ⟨c, tilted, near⟩ := h.stretched_near i j le
  --> c : ℕ → ℕ → ℝ
  --> tilted : ∀ (t₀ t₁ : ℝ), mean ((tilt (probeTilt probe_exact t₀ t₁)) ((fun a => (across (probeFrame probe_exact) √(5 / 3)) (probeOf y probe_exact a)) 0 ^ i * (fun a => (across (probeFrame probe_exact) √(5 / 3)) (probeOf y probe_exact a)) 1 ^ j)) = ∑ k ∈ range (probe_size (i + j)), ∑ l ∈ range (probe_size (i + j)), c k l * t₀ ^ k * t₁ ^ l
  --> near : √(∑ k ∈ range (probe_size (i + j)), ∑ l ∈ range (probe_size (i + j)), ↑k ! * ↑l ! * (c k l - probe_moment (probe_full 1) i j k l) ^ 2) ≤ probe_error (probe_full 1) (i + j)
  simp only [frame.stretch_given, ← map_pow, ← map_mul, ← eval_givenMean,
    frame.givenMean_eq fun _ _ => slopes_probeFrame .. ▸ tilted .., sexticDoubt, ← sq]
  --> ⊢ ((eval ![s, t]) (hermiteSum (probe_size (i + j)) c) - sexticMoment i j s t) ^ 2 ≤ probe_error (probe_full 1) (i + j) ^ 2 * ∑ x ∈ range (probe_size (i + j)), ∑ x_1 ∈ range (probe_size (i + j)), (↑x ! * ↑x_1 !)⁻¹ * hermiteAt x x_1 s t ^ 2
  grw [← (Real.sqrt_le_iff.1 near).2]
  --> ⊢ … ≤ (∑ k ∈ range (probe_size (i + j)), ∑ l ∈ range (probe_size (i + j)), ↑k ! * ↑l ! * (c k l - probe_moment (probe_full 1) i j k l) ^ 2) * …
  simp only [hermiteSum, map_sum, sexticMoment, ← sum_product', ← sum_sub_distrib]
  exact sum_sq_le_sum_mul_sum_of_sq_le_mul _ (fun _ _ => by positivity) (fun _ _ => by positivity)
    fun _ _ => le_of_eq (by simp [hermiteAt, draw, field])

/-- **The checker's bound on a conditional sixth moment.** -/
theorem sixth_le (a b c : ℝ) (z : Fin 2 → ℝ) :
    letI Y k := given (probeFrame probe_exact) z (probeOf y probe_exact k)
    mean ((a • Y 0 + b • Y 1 + C c) ^ 6) ≤
      1 / 4 + polyAt 9 (fun m n => c ^ (8 - m - n) * sexticSquare m n z) a b := by
  obtain ⟨s, t, rfl⟩ : ∃ s t, z = √(5 / 3) • ![s, t] :=
    ⟨z 0 / √(5 / 3), z 1 / √(5 / 3), by ext k; /-> k : Fin 2  ⊢ z k = (√(5 / 3) • ![z 0 / √(5 / 3), z 1 / √(5 / 3)]) k -/ fin_cases k <;> simp [field]⟩
  --> ⊢ mean ((a • (fun k => (given (probeFrame probe_exact) (√(5 / 3) • ![s, t])) (probeOf y probe_exact k)) 0 + b • (fun k => (given (probeFrame probe_exact) (√(5 / 3) • ![s, t])) (probeOf y probe_exact k)) 1 + C c) ^ 6) ≤ 1 / 4 + polyAt 9 (fun m n => c ^ (8 - m - n) * sexticSquare m n (√(5 / 3) • ![s, t])) a b
  let I := (range 5).sigma fun i => range (5 - i)
  let w (k : Σ _ : ℕ, ℕ) := cap_trinomial 4 a b c k.1 k.2
  have expand (P Q : Poly lattice_dim) :
      (a • P + b • Q + C c) ^ 4 = ∑ k ∈ I, w k • (P ^ k.1 * Q ^ k.2) :=
    MvPolynomial.funext (by simp [← polyAt_trinomial, polyAt, I, w, sum_sigma])
  -- We know only an approximation `S'`, whose 15 terms each have an error.
  have tangent {S S' e : ℝ} (near : (S - S') ^ 2 ≤ 15 * e) :
      √S ^ 3 ≤ 1 / 4 + 3 / 4 * (1 + sextic_slack) * (S' ^ 2 + 15 * e / sextic_slack) := by
    have pos : 0 < sextic_slack := lt_max_of_lt_left (by norm_num)
    have : (√S ^ 2) ^ 2 ≤ S ^ 2 := by cases le_total S 0 <;> simp [Real.sq_sqrt', sq_nonneg, *]
    have : S ^ 2 ≤ (1 + sextic_slack) * (S' ^ 2 + 15 * e / sextic_slack) := by
      grw [← near]
      --> ⊢ S ^ 2 ≤ (1 + sextic_slack) * (S' ^ 2 + (S - S') ^ 2 / sextic_slack)
      field_simp
      --> ⊢ S ^ 2 * sextic_slack ≤ (1 + sextic_slack) * (sextic_slack * S' ^ 2 + (S - S') ^ 2)
      linarith [sq_nonneg (sextic_slack * S' - (S - S'))]
    linarith [mul_nonneg (sq_nonneg (√S - 1)) (by positivity : 0 ≤ 3 * √S ^ 2 + 2 * √S + 1)]
  refine (mean_pow_six_le le_rfl).trans <| (tangent (S' := ∑ k ∈ I, w k * sexticMoment k.1 k.2 s t)
    (e := ∑ k ∈ I, w k ^ 2 * sexticDoubt (k.1 + k.2) s t) ?_).trans_eq ?_
  --> ⊢ (mean ((stretch √(5 / 3)) … ^ 4) - ∑ k ∈ I, w k * sexticMoment k.fst k.snd s t) ^ 2 ≤ 15 * ∑ k ∈ I, w k ^ 2 * sexticDoubt (k.fst + k.snd) s t
  · simp only [map_add, map_smul, stretch_C, expand, map_sum, ← sum_sub_distrib]
    --> ⊢ (∑ x ∈ I, (w x • mean ((stretch √(5 / 3)) (… (probeOf y probe_exact 0)) ^ x.fst * (stretch √(5 / 3)) (… (probeOf y probe_exact 1)) ^ x.snd) - w x * sexticMoment x.fst x.snd s t)) ^ 2 ≤ …
    refine sq_sum_le_card_mul_sum_sq.trans <|
      mul_le_mul_of_nonneg_left (sum_le_sum fun k mem => ?_) (by simp)
    --> k : (_ : ℕ) × ℕ;  mem : k ∈ I
    --> ⊢ (w k • mean (… ^ k.fst * … ^ k.snd) - w k * sexticMoment k.fst k.snd s t) ^ 2 ≤ …
    grw [smul_eq_mul, ← mul_sub, mul_pow, h.sq_le_sexticDoubt frame (by grind)]
  --> ⊢ 1 / 4 + 3 / 4 * (1 + sextic_slack) * ((∑ k ∈ I, w k * sexticMoment k.fst k.snd s t) ^ 2 + (15 * ∑ k ∈ I, w k ^ 2 * sexticDoubt (k.fst + k.snd) s t) / sextic_slack) = …
  simp only [polyAt, I, sum_sigma, sum_range_succ, sum_range_zero, Nat.reduceSub]
  simp only [sexticSquare_eq, sum_range_succ, sum_range_zero]
  simp [w, cap_trinomial, cap_choose, Nat.choose]
  ring

end IsProbedFlow

end Jellium.Flow

end Flow.SexticFacts

section Flow.CellFacts

/-! # Bounds on means from their certificate

A *job* bounds one mean: of the repulsion across a bond, or of the cost of a test. It cuts the plane
of its probe's `z` into cells, and has a cap for each. The means of their lower terms are known. For
the probe of order 4 the caps are sextics, and each cell bounds its own leading terms.

The other probes have quartics, and of their fourth and sixth moments we know only a few weighted
totals over all the cells. So their leading terms must lie below a common combination of those
weights. A *call* is a multiple of one such total, which pays for one kind of leading term. Of a
long bond's third moments we know just one total, so its caps all have the same cubic term. -/

open Numerics MeasureTheory MvPolynomial Finset Jellium.Crystal
open scoped RealInnerProductSpace

namespace Jellium.Flow

variable {p q a b c i j : ℕ} {m y : Fin lattice_dim → Poly lattice_dim} {T : ℝ} {z : Fin 2 → ℝ}

/-- The state, and the assertions about the cells. -/
structure CellFacts (y : Fin lattice_dim → Poly lattice_dim) (T : ℝ) : Prop extends ProbeFacts where
  flow : IsProbedFlow y T
  caps : CapFacts
  single : 1 < fourth_count ∧ fourth_probe 0 = 0 ∧ probe_length 0 = 1 ∧ probe_site 0 0 = site_origin
  /-- The moments 0 and 1 are those of a single site, plain and stretched. They serve any probe. -/
  crude : ∀ f < 2, probe_shape (fourth_probe f) = probe_shape 0 ∧
    probe_stretched (fourth_probe f) = f ∧ fourth_axis f = 0 ∧
    fourth_tilt f = 0 ∧ fourth_centre f = 0
  /-- The symmetry 2 is a rotation by 60°. -/
  sixfold : 2 < turn_total ∧ ∑ k ∈ range lattice_dim, turn_entry 2 k k = 1
  jobs : ∀ q < job_count, job_probe q < probe_count ∧
    ∀ axis < 2, ∀ i < job_size q axis, job_edge q axis i ≤ job_edge q axis (i + 1)
  plain : ∀ q < job_count,
    probe_stretched (job_probe q) = 0 ∧ (2 ≤ job_profile q ∨ probe_guided (job_probe q) = 0)
  calls : ∀ q < job_count, ∀ c < call_count q,
    call_kind q c < 3 ∧ 0 ≤ call_weight q c ∧ 0 ≤ call_slack q c ∧
    letI f := call_fourth q c
    f < fourth_count ∧ probe_stretched (fourth_probe f) = call_kind q c / 2 ∧ (f < 2 ∨
      probe_shape (fourth_probe f) = probe_shape (job_probe q) ∧ fourth_axis f = call_kind q c % 2)
  skews : ∀ q < job_count, skew_weight q = 0 ∨ 0 < skew_weight q ∧ probe_bond (job_probe q) ≠ 0
  /-- On each cell, the calls cover the leading terms of a quartic, and no unknown moment occurs. -/
  cells : ∀ q < job_count, ∀ i < job_size q 0, ∀ j < job_size q 1,
    letI c := cell_cap q i j
    c < cap_count ∧ cap_profile c = job_profile q ∧ (job_profile q < 2 ∨ cap_centre 1 c = 0) ∧
    (if job_probe q = probe_exact then cap_sextic c ≠ 0 ∧ call_count q = 0 else cap_sextic c = 0 ∧
      ∀ k < 3, cap_weight k c * cell_slope q i j k (k % 2) ^ 4 ≤ cell_bought q i j k) ∧
    ∀ m < 5, ∀ n < 5 - m, m + n ≤ probe_known (job_probe q) n ∨
      ∀ c < call_count q + 1, ∀ a < 5 - m - n, ∀ b < 5 - m - n - a, cell_coeff q c i j m n a b = 0

/-- The numerics follow the recursion of `partialMoment_succ`. -/
theorem stripe_moment_eq (t a b : ℝ) (k : ℕ) :
    stripe_moment t a b 0 0 (normal_cdf (b - t) - normal_cdf (a - t)) (normal_density (a - t))
      (normal_density (b - t)) k = partialMoment t a b k := by
  suffices ∀ (n : ℕ) x, n * x = n * partialMoment t a b (n - 1) →
      stripe_moment t a b n x (partialMoment t a b n) (a ^ n * normalDensity 1 (a - t))
        (b ^ n * normalDensity 1 (b - t)) k = partialMoment t a b (n + k) by
    --> this : ∀ (n : ℕ) (x : ℝ), ↑n * x = ↑n * partialMoment t a b (n - 1) → stripe_moment t a b n x (partialMoment t a b n) (a ^ n * normalDensity 1 (a - t)) (b ^ n * normalDensity 1 (b - t)) k = partialMoment t a b (n + k)
    simpa [partialMoment_zero, normal_cdf, normalCdf, normal_density_eq] using this 0 0
  induction k with (intro n x eq; rw [stripe_moment])
  --> n : ℕ;  x : ℝ;  eq : ↑n * x = ↑n * partialMoment t a b (n - 1)
  --> ⊢ (if 0 = 0 then partialMoment t a b n else stripe_moment t a b (n + 1) (partialMoment t a b n) (t * partialMoment t a b n + ↑n * x - (b ^ n * normalDensity 1 (b - t) - a ^ n * normalDensity 1 (a - t))) (a * (a ^ n * normalDensity 1 (a - t))) (b * (b ^ n * normalDensity 1 (b - t))) (0 - 1)) = partialMoment t a b (n + 0)
  | zero => rfl
  | succ k ih =>
    --> ih : ∀ (n : ℕ) (x : ℝ), ↑n * x = ↑n * partialMoment t a b (n - 1) → stripe_moment t a b n x (partialMoment t a b n) (a ^ n * normalDensity 1 (a - t)) (b ^ n * normalDensity 1 (b - t)) k = partialMoment t a b (n + k)
    --> n : ℕ;  x : ℝ;  eq : ↑n * x = ↑n * partialMoment t a b (n - 1)
    --> ⊢ (if k + 1 = 0 then partialMoment t a b n else stripe_moment t a b (n + 1) (partialMoment t a b n) (t * partialMoment t a b n + ↑n * x - (b ^ n * normalDensity 1 (b - t) - a ^ n * normalDensity 1 (a - t))) (a * (a ^ n * normalDensity 1 (a - t))) (b * (b ^ n * normalDensity 1 (b - t))) (k + 1 - 1)) = partialMoment t a b (n + (k + 1))
    simpa [eq, ← partialMoment_succ, pow_succ', mul_assoc, add_assoc, add_comm 1] using
      ih (n + 1) _ rfl

/-- Function `a` of probe `p`, as a random variable. -/
noncomputable def reading (m : Fin lattice_dim → Poly lattice_dim) (p a : ℕ) := draw (probeOf m p a)

/-- The coefficient of the displacement of site `j` in that function. -/
noncomputable def probeArrow (p a j : ℕ) : Point lattice_dim := .toLp 2 (probe_coeff p j a ·)

theorem reading_eq (ω : Var lattice_dim → ℝ) : reading m p a ω = ∑ j ∈ range (probe_length p),
    ⟪probeArrow p a j, drawField m ω (numberedSite (probe_site p j))⟫ := by
  simp [reading, inner_drawField, along, probeOf, probeArrow, draw]

theorem probeOf_noisy (s : ℝ) :
    probeOf (noisy m s) p a = probeOf m p a + s • probeOf (fun k => X (0, true, k)) p a := by
  simp [probeOf, noisy, sum_add_distrib, smul_sum, smul_comm s]

theorem tilt_probeTilt_zero (P : Poly lattice_dim) : tilt (probeTilt p 0 0) P = P := by
  simp [tilt, probeTilt]

/-! ## The majorant, as a function of the linear forms `z` and the nonlinear parts `Y` -/

/-- One on cell `(i, j)` of job `q`. -/
noncomputable def inCell (q i j : ℕ) (z : Fin 2 → ℝ) : ℝ :=
  stripe (job_edge q 0) i (z 0) * stripe (job_edge q 1) j (z 1)

/-- Function `a` of probe `p`, without the independent noise. -/
noncomputable def probeValue (p : ℕ) (z : Fin 2 → ℝ) (Y : ℕ → ℝ) (a : ℕ) : ℝ :=
  (if a = 0 then probe_width p * z 0 else probe_height p * z 1 + probe_shear p * z 0) + Y a

theorem inCell_nonneg : 0 ≤ inCell q i j z := mul_nonneg (stripe_nonneg ..) (stripe_nonneg ..)

/-- Evaluates a function at the probe's place, as the cell's cap sees it from its centre. -/
noncomputable def atCap (q i j : ℕ) (z : Fin 2 → ℝ) (Y : ℕ → ℝ) (f : ℝ → ℝ → ℝ) : ℝ :=
  f (probeValue (job_probe q) z Y 0 - cell_centre q i j)
    (cell_sign q j * probeValue (job_probe q) z Y 1 - cap_centre 1 (cell_cap q i j))

/-- Function `a`, measured from that centre without any reflection. -/
noncomputable def cellOffset (q i j : ℕ) (z : Fin 2 → ℝ) (Y : ℕ → ℝ) (a : ℕ) : ℝ :=
  probeValue (job_probe q) z Y a -
    if a = 0 then cell_centre q i j else cell_sign q j * cap_centre 1 (cell_cap q i j)

/-- The known terms of call `c` on a cell, or else the lower terms of its cap. -/
noncomputable def cellPoly (q c i j : ℕ) (z : Fin 2 → ℝ) (Y : ℕ → ℝ) : ℝ :=
  polyAt 5 (fun m n => polyAt (5 - m - n) (cell_coeff q c i j m n) (z 0) (z 1)) (Y 0) (Y 1)

/-- The remaining term of a call, which is the same on all the cells. -/
noncomputable def callHidden (q c : ℕ) (Y : ℕ → ℝ) : ℝ :=
  letI x := Y (call_kind q c % 2) - fourth_centre (call_fourth q c)
  call_weight q c * ((1 + call_slack q c) * if call_kind q c = 2 then x ^ 6 else x ^ 4)

/-- Those of all the calls, and the term that holds a long bond's cubic. -/
noncomputable def jobHidden (q : ℕ) (z : Fin 2 → ℝ) (Y : ℕ → ℝ) : ℝ :=
  ∑ c ∈ range (call_count q), bias (call_tilt q c) (z 0) * callHidden q c Y +
    skew_weight q * skewBowl (skew_scale q * Y 0) (skew_scale q * Y 1)

/-- All the known terms of a job. -/
noncomputable def jobKnown (q : ℕ) (z : Fin 2 → ℝ) (Y : ℕ → ℝ) : ℝ :=
  ∑ j ∈ range (job_size q 1), ∑ i ∈ range (job_size q 0), inCell q i j z *
    ∑ c ∈ range (call_count q + 1), bias (call_tilt q c) (z 0) * cellPoly q c i j z Y

/-- The remaining terms of its sextics. -/
noncomputable def jobSextics (q : ℕ) (z : Fin 2 → ℝ) (Y : ℕ → ℝ) : ℝ :=
  ∑ j ∈ range (job_size q 1), ∑ i ∈ range (job_size q 0), inCell q i j z *
    if job_probe q = probe_exact then ∑ k ∈ range 3, cap_weight k (cell_cap q i j) *
      (atCap q i j z Y (capForm (cell_cap q i j) k) ^ 6 - 1 / 4) else 0

/-- What multiplies `Y 0 ^ m * Y 1 ^ n` in the former, or `sexticSquare m n` in a bound on those. -/
noncomputable def jobWeight (q squares m n : ℕ) (z : Fin 2 → ℝ) : ℝ :=
  ∑ j ∈ range (job_size q 1), ∑ i ∈ range (job_size q 0), inCell q i j z *
    ∑ c ∈ range (call_count q + 1), bias (call_tilt q c) (z 0) * polyAt (5 + 4 * squares - m - n)
      (if squares = 0 then cell_coeff q c i j m n else cell_sextic q i j m n) (z 0) (z 1)

theorem bias_last (le : call_count q ≤ c) (x : ℝ) : bias (call_tilt q c) x = 1 := by
  simp [bias, call_tilt, le.not_gt]

/-- After the calls come the cap's lower terms. They are measured from the top of the profile, and
without the long bond's cubic. -/
theorem cellPoly_lower (Y : ℕ → ℝ) :
    letI c := cell_cap q i j
    cellPoly q (call_count q) i j z Y = atCap q i j z Y (capLower c) +
      (if cap_sextic c = 0 then 0 else (∑ k ∈ range 3, cap_weight k c) / 4) -
        polyAt 5 (skew_coeff q) (Y 0) (Y 1) - level_value 0 (job_profile q) := by
  simp only [atCap, ← polyAt_lower le_rfl, cellPoly, polyAt, sum_range_succ, sum_range_zero,
    Nat.reduceSub]
  simp [cell_coeff, cell_lower, sum_range_succ, cap_binomial, cap_trinomial, cap_choose, Nat.choose,
    probeValue]
  ring

theorem polyAt_skew_le (pos : 0 ≤ skew_weight q) (x y : ℝ) : polyAt 5 (skew_coeff q) x y ≤
    skew_weight q * skewBowl (skew_scale q * x) (skew_scale q * y) := by
  grw [skewBowl, ← le_add_of_nonneg_right (by positivity)]
  --> ⊢ polyAt 5 (skew_coeff q) x y ≤ skew_weight q * (60 - (skew_scale q * x) ^ 3 + 3 / 2 * (skew_scale q * x) * (skew_scale q * y) ^ 2)
  simp [polyAt, sum_range_succ, skew_coeff]
  --> ⊢ skew_weight q * 60 + skew_weight q * skew_scale q ^ 3 * (3 / 2) * (x * y ^ 2) ≤ … + skew_weight q * skew_scale q ^ 3 * x ^ 3
  linarith

/-- A call on a fourth moment expands the cell's fourth power around that moment's own centre. -/
theorem cellPoly_call (hc : c < call_count q) (even : call_kind q c < 2) (Y : ℕ → ℝ) :
    letI x := Y (call_kind q c) - fourth_centre (call_fourth q c)
    cellPoly q c i j z Y = call_weight q c * ∑ n ∈ range 4,
      call_factor q c n * x ^ n * (cellOffset q i j z Y (call_kind q c) - x) ^ (4 - n) := by
  simp only [cellPoly, polyAt, sum_range_succ, sum_range_zero, Nat.reduceSub]
  interval_cases kind : call_kind q c
  --> kind : call_kind q c = 0;  even : 0 < 2  ⊢ (long)
  all_goals
    simp [cell_coeff, cell_known, hc, kind, sum_range_succ, cap_trinomial, cap_binomial, cap_choose,
      Nat.choose, probeValue, cellOffset]
    ring

/-- A sixth power pays for a one-sided fourth power that starts only after a gap `g`. -/
theorem min_pow_four_le {g x w : ℝ} (le : x + g ≤ w) :
    729 / 16 * max g 0 ^ 2 * min w 0 ^ 4 ≤ x ^ 6 := by
  by_cases! zero : g ≤ 0 ∨ 0 ≤ w
  --> zero : g ≤ 0 ∨ 0 ≤ w
  · obtain zero | zero := zero <;> simpa [zero] using Even.pow_nonneg ⟨3, rfl⟩ x
  --> zero : 0 < g ∧ w < 0
  obtain ⟨hg, hw⟩ := zero
  --> hg : 0 < g;  hw : w < 0
  have mean : 27 / 4 * g * w ^ 2 ≤ (-x) ^ 3 := by
    linarith [pow_le_pow_left₀ (by linarith) (by linarith : g - w ≤ -x) 3,
      mul_nonneg (sq_nonneg (2 * g + w)) (by linarith : 0 ≤ g - 4 * w)]
  rw [max_eq_left hg.le, min_eq_left hw.le]
  --> ⊢ 729 / 16 * g ^ 2 * w ^ 4 ≤ x ^ 6
  linarith [pow_le_pow_left₀ (by positivity) mean 2]

/-- If the third moment is not known, then Young's inequality trades it for the second and some
slack in the fourth. -/
theorem le_call_factor (slack : 0 ≤ call_slack q c) (w x : ℝ) :
    w ^ 4 ≤ ∑ n ∈ range 4, call_factor q c n * x ^ n * (w - x) ^ (4 - n) +
      (1 + call_slack q c) * x ^ 4 := by
  simp only [call_factor, cap_choose]
  --> ⊢ w ^ 4 ≤ ∑ n ∈ range 4, (if call_slack q c = 0 ∨ n < 2 then ↑(Nat.choose 4 n) else if n = 2 then 6 + 4 / call_slack q c else 0) * x ^ n * (w - x) ^ (4 - n) + (1 + call_slack q c) * x ^ 4
  rcases slack.eq_or_lt' with zero | pos
  --> zero : call_slack q c = 0
  · simp [zero, sum_range_succ, Nat.choose]
    --> ⊢ w ^ 4 ≤ (w - x) ^ 4 + 4 * x * (w - x) ^ 3 + 6 * x ^ 2 * (w - x) ^ 2 + 4 * x ^ 3 * (w - x) + x ^ 4
    linarith
  --> pos : 0 < call_slack q c
  have young :
      4 * (w - x) * x ^ 3 - call_slack q c * x ^ 4 ≤ (2 * (w - x) * x) ^ 2 / call_slack q c :=
    (le_div_iff₀ pos).2 (by linarith [sq_nonneg (2 * (w - x) * x - call_slack q c * x ^ 2)])
  simp [pos.ne', sum_range_succ]
  --> ⊢ w ^ 4 ≤ (w - x) ^ 4 + 4 * x * (w - x) ^ 3 + (6 + 4 / call_slack q c) * x ^ 2 * (w - x) ^ 2 + (1 + call_slack q c) * x ^ 4
  linear_combination young

namespace CellFacts

variable (h : CellFacts y T)
include h

theorem isCovariant {g : ℕ} (hg : g < turn_total) :
    IsCovariant (turnSite g) (turnMatrix g) (noisy (linearPart + y) flow_noise) :=
  .noisy
    (fun k => by simp [(h.flow.covariant g hg).1 k, (h.flow.covariant g hg).2 k, sum_add_distrib]) _

/-! ## One site -/

theorem probe_count_pos : 0 < probe_count := (h.fourths 1 h.single.1).pos

theorem plain_zero : probe_stretched 0 = 0 := by
  simpa only [h.single] using (h.crude 0 two_pos).2.1

theorem norm_probeArrow (hp : p < probe_count) (ha : a < 2) (j : ℕ) :
    ‖probeArrow p a j‖ = site_distance (probe_arrow p j) / probe_norm p := by
  refine (sq_eq_sq₀ (norm_nonneg _) (div_nonneg (Real.sqrt_nonneg _) (h.sizes p hp).1.le)).1 ?_
  --> ⊢ ‖probeArrow p a j‖ ^ 2 = (√(∑ l ∈ range lattice_dim, box_position site_box (probe_arrow p j) l ^ 2) / probe_norm p) ^ 2
  rw [EuclideanSpace.real_norm_sq_eq, div_pow]
  --> ⊢ ∑ i, (probeArrow p a j).ofLp i ^ 2 = … ^ 2 / probe_norm p ^ 2
  exact (by simp [probeArrow, sq] : _ = _).trans
    ((h.sum_coeff_mul j ⟨a, ha⟩ _).trans (ite_eq_left rfl))

theorem probeOf_zero : probeOf m 0 0 = along m (probeArrow 0 0 0) := by
  simp [probeOf, along, probeArrow, h.single, site_origin_eq, IsNumbered.zero.site_eq]

/-- The probe 0 reads one coordinate of the origin, which serves for every direction. -/
theorem isIsotropic (hm : IsCovariant (turnSite 2) (turnMatrix 2) m) :
    IsIsotropic m (mean (probeOf m 0 0 ^ 2)) (mean (probeOf m 0 0 ^ 4)) := by
  refine h.probeOf_zero ▸ hm.isIsotropic (h.isTurn h.sixfold.1) h.plane ?_ ?_
  --> ⊢ (turnMatrix 2).trace = 1
  · simpa [Matrix.trace, turnMatrix, (h.axis_pos _).ne', sum_range] using h.sixfold.2
  --> ⊢ ‖probeArrow 0 0 0‖ = 1
  · rw [h.norm_probeArrow h.probe_count_pos two_pos,
      div_eq_one_iff_eq (h.sizes 0 h.probe_count_pos).1.ne']
    --> ⊢ site_distance (probe_arrow 0 0) = probe_norm 0
    simp [probe_norm, h.single, site_distance_eq]

/-- The bounds on one site's fourth moment, plain and stretched. -/
theorem fourth_crude {f : ℕ} (hf : f < 2) :
    mean (stretch (probe_stretch (fourth_probe f)) (probeOf y 0 0) ^ 4) ≤ fourth_value f := by
  simpa [h.crude f hf, fourthOf, tilt_probeTilt_zero, probed,
    (eq_of_shape_eq (h.crude f hf).1).1] using h.flow.fourth_le f (hf.trans_le h.single.1)

theorem fourth_zero : mean (probeOf y 0 0 ^ 4) ≤ fourth_value 0 := by
  simpa [probe_stretch, h.crude] using h.fourth_crude two_pos

/-- They bound those of any probe. -/
theorem le_probe_crude {f : ℕ} (hf : f < 2) (hp : p < probe_count) (ha : a < 2) :
    mean (stretch (probe_stretch (fourth_probe f)) (probeOf y p a) ^ 4) ≤ probe_crude p f := by
  have le := h.fourth_crude hf
  --> le : mean ((stretch (probe_stretch (fourth_probe f))) (probeOf y 0 0) ^ 4) ≤ fourth_value f
  generalize probe_stretch _ = r at le ⊢
  --> r : ℝ;  le : mean ((stretch r) (probeOf y 0 0) ^ 4) ≤ fourth_value f
  --> ⊢ mean ((stretch r) (probeOf y p a) ^ 4) ≤ probe_crude p f
  have inside (p a) : stretch r (probeOf y p a) = probeOf (fun k => stretch r (y k)) p a := by
    simp [probeOf, shift_stretch]
  have holder := (h.isIsotropic (m := fun k => stretch r (y k)) <|
    (h.isTurn h.sixfold.1).isCovariant_scaleJets (h.flow.covariant _ h.sixfold.1).2
      fun n _ => r ^ n).meanLe_sum (inside 0 0 ▸ le)
  --> holder : ∀ (n : ℕ) (c : ℕ → Point lattice_dim) (site : ℕ → Site lattice_dim), MeanLe (noise (Var lattice_dim)) (fun ω => (∑ j ∈ range n, ⟪c j, drawField (fun k => (stretch r) (y k)) ω (site j)⟫) ^ 4) (↑n ^ 3 * ∑ j ∈ range n, ‖c j‖ ^ 4 * fourth_value f)
  simp only [probe_crude, ← h.norm_probeArrow hp ha]
  --> ⊢ … ≤ ↑(probe_length p) ^ 3 * ∑ x ∈ range (probe_length p), ‖probeArrow p a x‖ ^ 4 * fourth_value f
  refine (holder _ _ fun j => numberedSite (probe_site p j)).2.trans_eq' ?_
  --> ⊢ ∫ (ω : Var lattice_dim → ℝ), (∑ j ∈ range (probe_length p), ⟪probeArrow p a j, drawField (fun k => (stretch r) (y k)) ω (numberedSite (probe_site p j))⟫) ^ 4 ∂noise (Var lattice_dim) = …
  simp [← reading_eq, reading, inside, ← integral_draw, draw]

/-! ## One job -/

variable (hq : q < job_count)
include hq

/-- A call's moment is bounded either on its own, or by those of single sites and Hölder's
inequality. -/
theorem le_call_moment (hc : c < call_count q) :
    letI f := call_fourth q c
    biasedMean (probeFrame (job_probe q)) (fourth_tilt f) (stretch (probe_stretch (fourth_probe f))
      (probeOf y (job_probe q) (call_kind q c % 2) - C (fourth_centre f)) ^ 4) ≤
        call_moment q c := by
  obtain ⟨-, -, -, lt, -, own⟩ := h.calls q hq c hc
  --> lt : call_fourth q c < fourth_count
  --> own : call_fourth q c < 2 ∨ probe_shape (fourth_probe (call_fourth q c)) = probe_shape (job_probe q) ∧ fourth_axis (call_fourth q c) = call_kind q c % 2
  by_cases crude : call_fourth q c < 2
  --> crude : call_fourth q c < 2
  · simpa [call_moment, crude, h.crude _ crude, biasedMean, slopes, tilt] using
      h.le_probe_crude crude (h.jobs q hq).1 ((call_kind q c).mod_lt two_pos)
  --> crude : ¬call_fourth q c < 2
  · obtain ⟨shape, axis⟩ := own.resolve_left crude
    --> shape : probe_shape (fourth_probe (call_fourth q c)) = probe_shape (job_probe q)
    --> axis : fourth_axis (call_fourth q c) = call_kind q c % 2
    simpa [axis, call_moment, crude, (eq_of_shape_eq shape).1, biasedMean, fourthOf, probed,
      (eq_of_shape_eq (y := y) (a := 0) shape).2, ← slopes_probeFrame] using h.flow.fourth_le _ lt

/-- A call's budget covers its remaining term. -/
theorem meanLe_hidden (hc : c < call_count q) : MeanLe (noise _)
    (fun ω => bias (call_tilt q c) (draw (probeFrame (job_probe q) 0) ω) *
      callHidden q c (reading y (job_probe q) · ω)) (call_weight q c * call_budget q c) := by
  obtain ⟨kind, weight, slack, -, stretched, -⟩ := h.calls q hq c hc
  --> kind : call_kind q c < 3;  weight : 0 ≤ call_weight q c;  slack : 0 ≤ call_slack q c
  --> stretched : probe_stretched (fourth_probe (call_fourth q c)) = call_kind q c / 2
  have le := h.le_call_moment hq hc
  --> le : biasedMean (probeFrame (job_probe q)) (fourth_tilt (call_fourth q c)) ((stretch (probe_stretch (fourth_probe (call_fourth q c)))) (probeOf y (job_probe q) (call_kind q c % 2) - C (fourth_centre (call_fourth q c))) ^ 4) ≤ call_moment q c
  have power (a n ω) (x : ℝ) : (reading y (job_probe q) a ω - x) ^ n =
      draw ((probeOf y (job_probe q) a - C x) ^ n) ω := by simp [reading, draw]
  simp only [callHidden, mul_left_comm (bias _ _), power]
  --> ⊢ MeanLe (noise (Var lattice_dim)) (fun ω => call_weight q c * ((1 + call_slack q c) * (… * if call_kind q c = 2 then draw ((probeOf y (job_probe q) (call_kind q c % 2) - C (fourth_centre (call_fourth q c))) ^ 6) ω else draw ((probeOf y (job_probe q) (call_kind q c % 2) - C (fourth_centre (call_fourth q c))) ^ 4) ω))) (call_weight q c * call_budget q c)
  refine .const_mul (.const_mul ?_ (by positivity)) weight
  --> ⊢ MeanLe (noise (Var lattice_dim)) (fun ω => … * …) (if call_kind q c = 2 then √(call_moment q c) ^ 3 else call_moment q c)
  split_ifs with sixth <;> refine ((h.isFrame (h.jobs q hq).1).weighs_bias _ _).meanLe.trans ?_ <;>
    simp only [call_tilt, ite_eq_left hc, probe_stretch, stretched] at le ⊢
  --> sixth : call_kind q c = 2
  --> le : biasedMean (probeFrame (job_probe q)) (fourth_tilt (call_fourth q c)) ((stretch (√(5 / 3) ^ (call_kind q c / 2))) … ^ 4) ≤ call_moment q c
  --> ⊢ biasedMean (probeFrame (job_probe q)) (√(5 / 3) ^ (call_kind q c / 2) * fourth_tilt (call_fourth q c)) … ≤ √(call_moment q c) ^ 3
  · rw [sixth, Nat.div_self two_pos, pow_one] at le ⊢
    --> le : biasedMean (probeFrame (job_probe q)) (fourth_tilt (call_fourth q c)) ((stretch √(5 / 3)) (probeOf y (job_probe q) (2 % 2) - C (fourth_centre (call_fourth q c))) ^ 4) ≤ call_moment q c
    --> ⊢ biasedMean (probeFrame (job_probe q)) (√(5 / 3) * fourth_tilt (call_fourth q c)) ((probeOf y (job_probe q) (2 % 2) - C (fourth_centre (call_fourth q c))) ^ 6) ≤ √(call_moment q c) ^ 3
    exact biasedMean_pow_six_le le
  --> sixth : ¬call_kind q c = 2
  --> le : biasedMean (probeFrame (job_probe q)) (fourth_tilt (call_fourth q c)) ((stretch (√(5 / 3) ^ (call_kind q c / 2))) … ^ 4) ≤ call_moment q c
  --> ⊢ biasedMean (probeFrame (job_probe q)) (√(5 / 3) ^ (call_kind q c / 2) * fourth_tilt (call_fourth q c)) … ≤ call_moment q c
  · simpa [show call_kind q c / 2 = 0 by omega] using le

/-- The budget for a long bond's cubic covers it too. -/
theorem meanLe_skew :
    letI x a ω := skew_scale q * reading y (job_probe q) a ω
    MeanLe (noise _) (fun ω => skew_weight q * skewBowl (x 0 ω) (x 1 ω)) (skew_budget q) := by
  obtain zero | ⟨pos, bond⟩ := h.skews q hq
  --> zero : skew_weight q = 0
  · simpa [skew_budget, zero] using .const 0
  --> pos : 0 < skew_weight q;  bond : probe_bond (job_probe q) ≠ 0
  obtain ⟨f, hf, near⟩ := h.flow.reversal _ (h.jobs q hq).1 bond
  --> f : Var lattice_dim → Var lattice_dim;  hf : Function.Injective f
  --> near : ∑ a ∈ range 2, mean ((probed y (job_probe q) a + (rename f) (probed y (job_probe q) a)) ^ 2) ≤ probe_overlap (job_probe q)
  simp only [probed_plain (h.plain q hq).1] at near
  --> near : ∑ x ∈ range 2, mean ((probeOf y (job_probe q) x + (rename f) (probeOf y (job_probe q) x)) ^ 2) ≤ probe_overlap (job_probe q)
  refine (meanLe_skewBowl hf near (fun a ha => ?_) _).const_mul pos.le
  --> a : ℕ;  ha : a < 2  ⊢ mean (probeOf y (job_probe q) a ^ 4) ≤ probe_crude (job_probe q) 0
  simpa [probe_stretch, h.crude] using h.le_probe_crude two_pos (h.jobs q hq).1 ha

theorem hasMoments_inCell (hi : i ∈ range (job_size q 0)) (hj : j ∈ range (job_size q 1)) (t n) :
    HasMoments n (fun z => inCell q i j z * bias t (z 0)) fun k l =>
      partialMoment t (job_edge q 0 i) (job_edge q 0 (i + 1)) k *
        partialMoment 0 (job_edge q 1 j) (job_edge q 1 (j + 1)) l := by
  simpa [bias, inCell] using hasMoments_cell ((h.jobs q hq).2 0 two_pos i (mem_range.1 hi))
    ((h.jobs q hq).2 1 one_lt_two j (mem_range.1 hj)) t 0 n

/-- The certificate first integrates each weight, times the powers of `z`. -/
theorem job_term_eq (squares m n : ℕ) :
    letI size := probe_size (m + n)
    ∃ μ, HasMoments size (jobWeight q squares m n) μ ∧ job_term q squares m n = if squares = 0
      then worstMean size (probe_moment (job_probe q) m n) (probe_error (job_probe q) (m + n)) μ
      else ∑ k ∈ range size, ∑ l ∈ range size, sextic_square m n k l * μ k l := by
  unfold job_term
  extract_lets size room calls _ axis normal stripe coeff row power slope plain
  --> size room calls : ℕ;  axis : ℕ → ℕ;  normal stripe : ℕ → ℕ → ℕ → ℝ;  coeff : ℕ → ℕ → ℕ → ℕ → ℕ → ℝ
  --> row : ℕ → ℕ → ℕ → ℝ;  power slope : ℕ → ℕ → ℝ;  plain : ℕ → ℝ
  --> ⊢ ∃ μ, … ∧ (if squares = 0 then plain (job_probe q) else ∑ k ∈ range size, ∑ l ∈ range size, sextic_square m n k l * power k l) = …
  refine ⟨power, ?_, by simp only [plain, slope, worstMean, hermiteMoment, given_hermite_eq, size]⟩
  --> ⊢ HasMoments (probe_size (m + n)) (jobWeight q squares m n) power
  refine (HasMoments.sum fun j hj => .sum (s := range room) fun b _ => .sum (s := range calls)
    fun c _ => .sum (s := range (room - b)) fun a _ => .sum fun i hi =>
      ((h.hasMoments_inCell hq hi hj (call_tilt q c) _).shift a b le_rfl).const_mul
        (coeff j b c i a)).congr (fun z => sum_congr rfl fun j _ => ?_) fun k _ l _ => ?_
  --> z : Fin 2 → ℝ;  j : ℕ;  x✝ : j ∈ range (job_size q 1)
  --> ⊢ ∑ i ∈ range room, ∑ i_1 ∈ range calls, ∑ i_2 ∈ range (room - i), ∑ i_3 ∈ range (job_size q 0), coeff j i i_1 i_3 i_2 * (inCell q i_3 j z * bias (call_tilt q i_1) (z 0) * (z 0 ^ i_2 * z 1 ^ i)) = ∑ i ∈ range (job_size q 0), inCell q i j z * ∑ c ∈ range (call_count q + 1), bias (call_tilt q c) (z 0) * polyAt (5 + 4 * squares - m - n) (if squares = 0 then cell_coeff q c i j m n else cell_sextic q i j m n) (z 0) (z 1)
  · simp only [sum_comm (t := range (job_size q 0)), polyAt, mul_sum]
    refine sum_congr rfl fun i _ => sum_comm.trans <| sum_congr rfl fun c _ =>
      (sum_comm' (s' := fun a => range (room - a)) (by grind only [mem_range])).trans <|
        sum_congr rfl fun a _ => sum_congr rfl fun b _ => ?_
    --> i : ℕ;  x✝³ : i ∈ range (job_size q 0);  c : ℕ;  x✝² : c ∈ range (call_count q + 1);  a : ℕ
    --> x✝¹ : a ∈ range (5 + 4 * squares - m - n);  b : ℕ;  x✝ : b ∈ range (5 + 4 * squares - m - n - a)
    --> ⊢ coeff j b c i a * (inCell q i j z * bias (call_tilt q c) (z 0) * (z 0 ^ a * z 1 ^ b)) = inCell q i j z * (bias (call_tilt q c) (z 0) * (… a b * (z 0 ^ a * z 1 ^ b)))
    simp only [coeff, ite_eq_right (show ¬room ≤ a + b by grind only [mem_range]), ite_apply]
    --> ⊢ (if squares = 0 then cell_coeff q c i j m n a b else cell_sextic q i j m n a b) * … = inCell q i j z * (bias (call_tilt q c) (z 0) * ((if squares = 0 then cell_coeff q c i j m n a b else cell_sextic q i j m n a b) * (z 0 ^ a * z 1 ^ b)))
    ring
  --> k : ℕ;  x✝¹ : k < probe_size (m + n);  l : ℕ;  x✝ : l < probe_size (m + n)
  --> ⊢ ∑ i ∈ range (job_size q 1), ∑ i_1 ∈ range room, ∑ i_2 ∈ range calls, ∑ i_3 ∈ range (room - i_1), ∑ i_4 ∈ range (job_size q 0), coeff i i_1 i_2 i_4 i_3 * (partialMoment (call_tilt q i_2) (job_edge q 0 i_4) (job_edge q 0 (i_4 + 1)) (i_3 + k) * partialMoment 0 (job_edge q 1 i) (job_edge q 1 (i + 1)) (i_1 + l)) = power k l
  · have flat : call_tilt q calls = 0 := ite_eq_right (by omega)
    simp +contextual only [power, row, sum_mul, stripe, normal, one_ne_zero, ite_true, ite_false,
      stripe_moment_eq, axis, ← mem_range, notMem_range_self, flat, mul_assoc]

/-- The mean of the known terms. We collect them by their powers of `Y`. -/
theorem meanLe_known :
    letI z ω k := draw (probeFrame (job_probe q) k) ω
    MeanLe (noise _) (fun ω => jobKnown q (z ω) (reading y (job_probe q) · ω))
      (∑ m ∈ range 5, ∑ n ∈ range (5 - m), job_terms 0 m n q) := by
  have hp := (h.jobs q hq).1
  --> hp : job_probe q < probe_count
  have collect (z Y) : jobKnown q z Y = polyAt 5 (jobWeight q 0 · · z) (Y 0) (Y 1) := by
    simp only [jobKnown, cellPoly, jobWeight, polyAt.eq_1 5, sum_sigma' (range 5), mul_sum, sum_mul,
      sum_comm (t := Finset.sigma _ _), mul_assoc, ite_true]
  simp only [collect, job_terms, ite_true]
  --> ⊢ MeanLe (noise (Var lattice_dim)) (fun ω => polyAt 5 (fun x1 x2 => jobWeight q 0 x1 x2 fun k => draw (probeFrame (job_probe q) k) ω) (reading y (job_probe q) 0 ω) (reading y (job_probe q) 1 ω)) (∑ x ∈ range 5, ∑ n ∈ range (5 - x), if x + n ≤ probe_known (job_probe q) n then job_term q 0 x n else 0)
  refine .sum fun m hm => .sum fun n hn => ?_
  --> m : ℕ;  hm : m ∈ range 5;  n : ℕ;  hn : n ∈ range (5 - m)
  --> ⊢ MeanLe (noise (Var lattice_dim)) (fun ω => … m n * (reading y (job_probe q) 0 ω ^ m * reading y (job_probe q) 1 ω ^ n)) (if m + n ≤ probe_known (job_probe q) n then job_term q 0 m n else 0)
  rw [mem_range] at hm hn
  -- A power whose moments we don't know has the coefficient zero.
  --> hm : m < 5;  hn : n < 5 - m
  split_ifs with known
  --> known : m + n ≤ probe_known (job_probe q) n  ⊢ MeanLe (noise (Var lattice_dim)) … (job_term q 0 m n)
  · obtain ⟨μ, moments, eq⟩ := h.job_term_eq hq 0 m n
    --> μ : ℕ → ℕ → ℝ;  moments : HasMoments (probe_size (m + n)) (jobWeight q 0 m n) μ
    --> eq : job_term q 0 m n = if 0 = 0 then worstMean (probe_size (m + n)) (probe_moment (job_probe q) m n) (probe_error (job_probe q) (m + n)) μ else ∑ k ∈ range (probe_size (m + n)), ∑ l ∈ range (probe_size (m + n)), sextic_square m n k l * μ k l
    obtain ⟨c, tilted, near⟩ := h.flow.moment_near _ hp m n known
    --> c : ℕ → ℕ → ℝ
    --> tilted : ∀ (t₀ t₁ : ℝ), mean ((tilt (probeTilt (job_probe q) t₀ t₁)) (probed y (job_probe q) 0 ^ m * probed y (job_probe q) 1 ^ n)) = ∑ k ∈ range (probe_size (m + n)), ∑ l ∈ range (probe_size (m + n)), c k l * t₀ ^ k * t₁ ^ l
    --> near : √(∑ k ∈ range (probe_size (m + n)), ∑ l ∈ range (probe_size (m + n)), ↑k.factorial * ↑l.factorial * (c k l - probe_moment (job_probe q) m n k l) ^ 2) ≤ probe_error (job_probe q) (m + n)
    have mean := (h.isFrame hp).weighs moments.1
      (probed y (job_probe q) 0 ^ m * probed y (job_probe q) 1 ^ n)
    --> mean : Weighs (fun ω => jobWeight q 0 m n fun i => draw (probeFrame (job_probe q) i) ω) (draw (probed y (job_probe q) 0 ^ m * probed y (job_probe q) 1 ^ n)) (∫ (x : Fin 2 → ℝ), jobWeight q 0 m n x * draw ((givenMean (probeFrame (job_probe q))) (probed y (job_probe q) 0 ^ m * probed y (job_probe q) 1 ^ n)) x ∂noise (Fin 2))
    rw [(h.isFrame hp).givenMean_eq fun _ _ => slopes_probeFrame .. ▸ tilted ..,
      moments.weighs_hermiteSum.eq] at mean
    --> mean : Weighs … … (∑ k ∈ range (probe_size (m + n)), ∑ l ∈ range (probe_size (m + n)), c k l * hermiteMoment μ k l)
    simpa [eq, probed_plain (h.plain q hq).1, draw, reading] using
      mean.meanLe.trans (le_worstMean near)
  --> known : ¬m + n ≤ probe_known (job_probe q) n  ⊢ MeanLe (noise (Var lattice_dim)) … 0
  · have zero (i hi j hj) := ((h.cells q hq i hi j hj).2.2.2.2 m hm n hn).resolve_left known
    --> zero : ∀ i < job_size q 0, ∀ j < job_size q 1, ∀ c < call_count q + 1, ∀ a < 5 - m - n, ∀ b < 5 - m - n - a, cell_coeff q c i j m n a b = 0
    simpa +contextual (disch := grind only [mem_range]) only
      [jobWeight, polyAt, ite_true, zero, zero_mul, mul_zero, sum_const_zero] using .const 0

/-- The mean of the sixth powers. We bound it at each `z`, and then integrate. -/
theorem meanLe_sextics :
    letI z ω k := draw (probeFrame (job_probe q) k) ω
    MeanLe (noise _) (fun ω => jobSextics q (z ω) (reading y (job_probe q) · ω))
      (∑ m ∈ range 9, ∑ n ∈ range (9 - m), job_terms 1 m n q) := by
  by_cases full : job_probe q = probe_exact
  swap
  --> full : ¬job_probe q = probe_exact
  · simpa [jobSextics, job_terms, full] using .const 0
  --> full : job_probe q = probe_exact
  have frame := full ▸ h.isFrame (h.jobs q hq).1
  --> frame : IsFrame (probeFrame probe_exact)
  have total : MeanLe (noise _)
      (fun z => ∑ m ∈ range 9, ∑ n ∈ range (9 - m), jobWeight q 1 m n z * sexticSquare m n z)
      (∑ m ∈ range 9, ∑ n ∈ range (9 - m), job_terms 1 m n q) := .sum fun m _ => .sum fun n _ => by
    --> m : ℕ;  x✝¹ : m ∈ range 9;  n : ℕ;  x✝ : n ∈ range (9 - m)
    --> ⊢ MeanLe (noise (Fin 2)) (fun z => jobWeight q 1 m n z * sexticSquare m n z) (job_terms 1 m n q)
    obtain ⟨μ, moments, eq⟩ := h.job_term_eq hq 1 m n
    --> μ : ℕ → ℕ → ℝ;  moments : HasMoments (probe_size (m + n)) (jobWeight q 1 m n) μ
    --> eq : job_term q 1 m n = if 1 = 0 then worstMean (probe_size (m + n)) (probe_moment (job_probe q) m n) (probe_error (job_probe q) (m + n)) μ else ∑ k ∈ range (probe_size (m + n)), ∑ l ∈ range (probe_size (m + n)), sextic_square m n k l * μ k l
    rw [job_terms, ite_eq_left (by grind only [mem_range]), eq]
    --> ⊢ MeanLe (noise (Fin 2)) … (if 1 = 0 then worstMean (probe_size (m + n)) (probe_moment (job_probe q) m n) (probe_error (job_probe q) (m + n)) μ else ∑ k ∈ range (probe_size (m + n)), ∑ l ∈ range (probe_size (m + n)), sextic_square m n k l * μ k l)
    exact Weighs.meanLe <| .sum fun k hk => .sum fun l hl =>
      (moments.weighs (mem_range.1 hk) (mem_range.1 hl)).const_mul _
  -- On each cell they are a polynomial `P` in the noise, of which we need only the mean given `z`.
  --> total : MeanLe (noise (Fin 2)) (fun z => ∑ m ∈ range 9, ∑ n ∈ range (9 - m), jobWeight q 1 m n z * sexticSquare m n z) (∑ m ∈ range 9, ∑ n ∈ range (9 - m), job_terms 1 m n q)
  let line (i j k) : MvPolynomial (Fin 2) ℝ :=
    cell_drift q i j k 0 • X 0 + cell_drift q i j k 1 • X 1 + C (cell_shift q i j k)
  let P (i j) := ∑ k ∈ range 3, cap_weight k (cell_cap q i j) •
    ((cell_slope q i j k 0 • probeOf y probe_exact 0 +
      cell_slope q i j k 1 • probeOf y probe_exact 1 +
      aeval (probeFrame probe_exact) (line i j k)) ^ 6 - C (1 / 4))
  have moderate {i j} (hi : i ∈ range (job_size q 0)) (hj : j ∈ range (job_size q 1)) :
      Moderate (inCell q i j) := by
    simpa [bias] using (h.hasMoments_inCell hq hi hj 0 0).1
  refine MeanLe.trans (.sum fun j hj => .sum fun i hi =>
    (((h.isFrame (h.jobs q hq).1).weighs (moderate hi hj) (P i j)).congr fun ω => ?_).meanLe) ?_
  --> j : ℕ;  hj : j ∈ range (job_size q 1);  i : ℕ;  hi : i ∈ range (job_size q 0)
  --> ω : Var lattice_dim → ℝ
  --> ⊢ draw (P i j) ω = if job_probe q = probe_exact then ∑ k ∈ range 3, cap_weight k (cell_cap q i j) * (atCap q i j … (fun x => reading y (job_probe q) x ω) (capForm (cell_cap q i j) k) ^ 6 - 1 / 4) else 0
  · simp [P, line, full, draw, atCap, capForm, probeValue, reading, cell_drift, cell_slope,
      cell_shift, cap_shift]
    congr! 3
    --> a✝ : x✝ ∈ range 3  ⊢ (long)
    exact congrArg (· ^ 6) (by ring)
  --> ⊢ ∑ t ∈ range (job_size q 1), ∑ t_1 ∈ range (job_size q 0), ∫ (x : Fin 2 → ℝ), inCell q t_1 t x * draw ((givenMean (probeFrame (job_probe q))) (P t_1 t)) x ∂noise (Fin 2) ≤ ∑ m ∈ range 9, …
  have int (c : ℕ × ℕ) (mem) := ((moderate (mem_product.1 mem).2 (mem_product (p := c).1 mem).1).mul
    (moderate_draw (givenMean (probeFrame probe_exact) (P c.2 c.1)))).integrable
  --> int : ∀ c ∈ range (job_size q 1) ×ˢ range (job_size q 0), Integrable (fun ω => inCell q c.2 c.1 ω * draw ((givenMean (probeFrame probe_exact)) (P c.2 c.1)) ω) (noise (Fin 2))
  rw [full, ← sum_product', ← integral_finsetSum _ int]
  --> ⊢ ∫ (a : Fin 2 → ℝ), ∑ i ∈ range (job_size q 1) ×ˢ range (job_size q 0), inCell q i.2 i.1 a * draw ((givenMean (probeFrame probe_exact)) (P i.2 i.1)) a ∂noise (Fin 2) ≤ …
  refine (integral_mono (integrable_finsetSum _ int) total.1 fun z => ?_).trans total.2
  --> z : Fin 2 → ℝ
  --> ⊢ ∑ i ∈ …, inCell q i.2 i.1 z * draw … z ≤ ∑ m ∈ range 9, ∑ n ∈ range (9 - m), jobWeight q 1 m n z * sexticSquare m n z
  simp only [jobWeight, sum_product, sum_mul, sum_sigma' (range 9), mul_assoc,
    sum_comm (s := Finset.sigma _ _), ← mul_sum _ _ (inCell ..)]
  refine sum_le_sum fun j hj => sum_le_sum fun i hi => mul_le_mul_of_nonneg_left ?_ inCell_nonneg
  --> j : ℕ;  hj : j ∈ range (job_size q 1);  i : ℕ;  hi : i ∈ range (job_size q 0)
  --> ⊢ draw (… (P i j)) z ≤ ∑ y ∈ range (call_count q + 1), ∑ x ∈ (range 9).sigma fun a => range (9 - a), bias (call_tilt q y) (z 0) * (polyAt (5 + 4 * 1 - x.fst - x.snd) (if 1 = 0 then cell_coeff q y i j x.fst x.snd else cell_sextic q i j x.fst x.snd) (z 0) (z 1) * sexticSquare x.fst x.snd z)
  obtain ⟨lt, -, -, kind, -⟩ := h.cells q hq i (mem_range.1 hi) j (mem_range.1 hj)
  --> lt : cell_cap q i j < cap_count
  --> kind : if job_probe q = probe_exact then cap_sextic (cell_cap q i j) ≠ 0 ∧ call_count q = 0 else cap_sextic (cell_cap q i j) = 0 ∧ ∀ k < 3, cap_weight k (cell_cap q i j) * cell_slope q i j k (k % 2) ^ 4 ≤ cell_bought q i j k
  rw [ite_eq_left full] at kind
  --> kind : cap_sextic (cell_cap q i j) ≠ 0 ∧ call_count q = 0
  rw [draw, eval_givenMean]
  --> ⊢ mean ((given (probeFrame probe_exact) z) (P i j)) ≤ …
  simp only [P, map_sum, map_smul, map_sub, map_pow, map_add, smul_eq_mul,
    frame.given_aeval, algHom_C, algebraMap_eq, mean_C]
  -- Now use Nelson's inequality at this `z`, and expand its bound.
  --> ⊢ ∑ x ∈ range 3, cap_weight x (cell_cap q i j) * (mean ((cell_slope q i j x 0 • (given (probeFrame probe_exact) z) (probeOf y probe_exact 0) + cell_slope q i j x 1 • (given (probeFrame probe_exact) z) (probeOf y probe_exact 1) + C ((eval z) (line i j x))) ^ 6) - 1 / 4) ≤ …
  refine (sum_le_sum fun k hk => mul_le_mul_of_nonneg_left (sub_le_iff_le_add'.2
    (h.flow.sixth_le frame ..)) ((h.caps.caps _ lt).2.2.1 k (mem_range.1 hk))).trans_eq ?_
  --> ⊢ ∑ i_1 ∈ range 3, cap_weight i_1 (cell_cap q i j) * polyAt 9 (fun m n => (eval z) (line i j i_1) ^ (8 - m - n) * sexticSquare m n z) (cell_slope q i j i_1 0) (cell_slope q i j i_1 1) = …
  simp only [kind.2, zero_add, sum_range_one, bias_last kind.2.le, polyAt.eq_1 9,
    sum_sigma' (range 9), mul_sum]
  --> ⊢ ∑ x ∈ range 3, ∑ i_1 ∈ …, cap_weight x (cell_cap q i j) * ((eval z) (line i j x) ^ (8 - i_1.fst - i_1.snd) * sexticSquare i_1.fst i_1.snd z * (cell_slope q i j x 0 ^ i_1.fst * cell_slope q i j x 1 ^ i_1.snd)) = ∑ x ∈ (range 9).sigma fun a => range (9 - a), 1 * (polyAt (5 + 4 * 1 - x.fst - x.snd) (if 1 = 0 then cell_coeff q 0 i j x.fst x.snd else cell_sextic q i j x.fst x.snd) (z 0) (z 1) * sexticSquare x.fst x.snd z)
  refine sum_comm.trans (sum_congr rfl fun ⟨m, n⟩ mem => ?_)
  --> x✝ : (_ : ℕ) × ℕ;  m n : ℕ;  mem : ⟨m, n⟩ ∈ (range 9).sigma fun a => range (9 - a)  ⊢ (long)
  simp only [show 5 + 4 * 1 - m - n = 8 - m - n + 1 by grind, line, map_add, smul_eval, eval_X,
    eval_C, ← polyAt_trinomial, polyAt, one_ne_zero, ite_false, cell_sextic, sum_mul, mul_sum]
  simp only [sum_comm (s := range 3)]
  congr! 3
  --> a✝² : x✝² ∈ range (8 - m - n + 1);  a✝¹ : x✝¹ ∈ range (8 - m - n + 1 - x✝²);  a✝ : x✝ ∈ range 3
  --> ⊢ (long)
  ring

/-- The calls pay for the leading terms of a quartic. -/
theorem bought_le (inside : inCell q i j z ≠ 0) (quartic : cap_sextic (cell_cap q i j) = 0)
    (Y : ℕ → ℝ) : ∑ k ∈ range 3, cell_bought q i j k * (if k = 2
      then atCap q i j z Y (capPower (cell_cap q i j) 2) else cellOffset q i j z Y k ^ 4) ≤
    ∑ c ∈ range (call_count q),
      bias (call_tilt q c) (z 0) * (cellPoly q c i j z Y + callHidden q c Y) := by
  simp only [cell_bought, sum_mul, sum_comm (s := range 3)]
  --> ⊢ (∑ y ∈ range (call_count q), ∑ x ∈ range 3, (if call_kind q y = x then call_weight q y * call_floor q y i * if x = 2 then 729 / 16 * max (probe_width (job_probe q) * job_edge q 0 i + fourth_centre (call_fourth q y) + cell_shift q i j 2) 0 ^ 2 else 1 else 0) * if x = 2 then … else cellOffset q i j z Y x ^ 4) ≤ …
  refine sum_le_sum fun c hc => ?_
  --> c : ℕ;  hc : c ∈ range (call_count q)
  --> ⊢ (∑ x ∈ range 3, (if call_kind q c = x then call_weight q c * call_floor q c i * if x = 2 then 729 / 16 * max (… + fourth_centre (call_fourth q c) + cell_shift q i j 2) 0 ^ 2 else 1 else 0) * …) ≤ …
  rw [mem_range] at hc
  --> hc : c < call_count q
  obtain ⟨kind, weight, slack, -⟩ := h.calls q hq c hc
  --> kind : call_kind q c < 3;  weight : 0 ≤ call_weight q c;  slack : 0 ≤ call_slack q c
  have column := Set.mem_of_indicator_ne_zero (left_ne_zero_of_mul inside)
  --> column : z 0 ∈ Set.Ioc (job_edge q 0 i) (job_edge q 0 (i + 1))
  have floor : call_floor q c i ≤ bias (call_tilt q c) (z 0) := (bias_mem _ column).1
  have := bias_pos (call_tilt q c) (z 0)
  --> this : 0 < bias (call_tilt q c) (z 0)
  simp only [ite_mul, zero_mul, sum_ite_eq, mem_range, kind, ite_true]
  --> ⊢ ((call_weight q c * call_floor q c i * if call_kind q c = 2 then … else 1) * if call_kind q c = 2 then … else cellOffset q i j z Y (call_kind q c) ^ 4) ≤ …
  obtain even | sixth := Nat.lt_succ_iff_lt_or_eq.1 kind
  --> even : call_kind q c < 2
  · simp only [callHidden, even.ne, ite_false, cellPoly_call hc even, Nat.mod_eq_of_lt even,
      ← mul_add]
    --> ⊢ call_weight q c * call_floor q c i * 1 * … ≤ bias (call_tilt q c) (z 0) * (call_weight q c * (∑ n ∈ range 4, call_factor q c n * (Y (call_kind q c) - fourth_centre (call_fourth q c)) ^ n * (cellOffset q i j z Y (call_kind q c) - (Y (call_kind q c) - fourth_centre (call_fourth q c))) ^ (4 - n) + (1 + call_slack q c) * (Y (call_kind q c) - fourth_centre (call_fourth q c)) ^ 4))
    grw [← le_call_factor slack, floor]
    --> ⊢ call_weight q c * bias (call_tilt q c) (z 0) * 1 * … ≤ bias (call_tilt q c) (z 0) * (call_weight q c * … ^ 4)
    exact le_of_eq (by ring)
  -- Throughout the cell, the one-sided term starts at least so far from the sixth moment's centre.
  --> sixth : call_kind q c = 2
  have gap : Y 0 - fourth_centre (call_fourth q c) + (probe_width (job_probe q) * job_edge q 0 i +
      fourth_centre (call_fourth q c) + cell_shift q i j 2) ≤
      atCap q i j z Y (capForm (cell_cap q i j) 2) := by
    simp [atCap, capForm, cell_shift, cap_shift, cap_form, quartic, probeValue]
    --> ⊢ … + (… + (cap_axis 2 2 (cell_cap q i j) - cell_centre q i j)) ≤ probe_width (job_probe q) * z 0 + Y 0 - cell_centre q i j + cap_axis 2 2 (cell_cap q i j)
    linarith [mul_le_mul_of_nonneg_left column.1.le (h.sizes _ (h.jobs q hq).1).2.1.le]
  simp [callHidden, cellPoly, polyAt, cell_coeff, cell_known, sixth, hc, atCap, capPower, quartic,
    cap_degree]
  --> ⊢ call_weight q c * call_floor q c i * (729 / 16 * …) * min (capForm (cell_cap q i j) 2 (probeValue (job_probe q) z Y 0 - cell_centre q i j) (cell_sign q j * probeValue (job_probe q) z Y 1 - cap_centre 1 (cell_cap q i j))) 0 ^ 4 ≤ bias (call_tilt q c) (z 0) * (call_weight q c * ((1 + call_slack q c) * (Y 0 - fourth_centre (call_fourth q c)) ^ 6))
  grw [floor, ← slack, ← min_pow_four_le gap, atCap]
  --> ⊢ call_weight q c * bias (call_tilt q c) (z 0) * … * … ≤ bias (call_tilt q c) (z 0) * (call_weight q c * ((1 + 0) * (729 / 16 * max (probe_width (job_probe q) * job_edge q 0 i + fourth_centre (call_fourth q c) + cell_shift q i j 2) 0 ^ 2 * min (capForm (cell_cap q i j) 2 (probeValue (job_probe q) z Y 0 - cell_centre q i j) (cell_sign q j * probeValue (job_probe q) z Y 1 - cap_centre 1 (cell_cap q i j))) 0 ^ 4)))
  exact le_of_eq (by ring)

/-- **The majorant**, for all values of `z` and `Y`. -/
theorem smeared_le_job (Y : ℕ → ℝ) {side : ℝ}
    (eq : job_profile q < 2 → side = probeValue (job_probe q) z Y 1) :
    ∫ n, profile (job_profile q) (job_offset q + probeValue (job_probe q) z Y 0 + flow_noise * n 0)
        (side + flow_noise * n 1) ∂noise (Fin 2) ≤
      level_value 0 (job_profile q) + jobKnown q z Y + jobSextics q z Y + jobHidden q z Y := by
  have top := (h.caps.smearedLe_top (job_profile q)
    (job_offset q + probeValue (job_probe q) z Y 0) _ side fun _ => rfl).2
  --> top : ∫ (ω : Fin 2 → ℝ), profile (job_profile q) (job_offset q + probeValue (job_probe q) z Y 0 + flow_noise * ω 0) (side + flow_noise * ω 1) ∂noise (Fin 2) ≤ level_value 0 (job_profile q)
  generalize smeared : (∫ n, _ ∂noise (Fin 2) : ℝ) = value at top ⊢
  --> value : ℝ
  --> smeared : ∫ (n : Fin 2 → ℝ), profile (job_profile q) (job_offset q + probeValue (job_probe q) z Y 0 + flow_noise * n 0) (side + flow_noise * n 1) ∂noise (Fin 2) = value
  --> top : value ≤ level_value 0 (job_profile q)
  --> ⊢ value ≤ level_value 0 (job_profile q) + jobKnown q z Y + jobSextics q z Y + jobHidden q z Y
  have skew : 0 ≤ skew_weight q := (h.skews q hq).elim (·.ge) (·.1.le)
  have pos : 0 ≤ jobHidden q z Y := by
    refine add_nonneg (sum_nonneg fun c hc => ?_) (mul_nonneg skew (skewBowl_nonneg ..))
    --> c : ℕ;  hc : c ∈ range (call_count q)  ⊢ 0 ≤ bias (call_tilt q c) (z 0) * callHidden q c Y
    obtain ⟨-, _, _, -⟩ := h.calls q hq c (mem_range.1 hc)
    --> left✝¹ : 0 ≤ call_weight q c;  left✝ : 0 ≤ call_slack q c
    unfold bias callHidden
    --> ⊢ 0 ≤ Real.exp (call_tilt q c * z 0 - call_tilt q c ^ 2 / 2) * (call_weight q c * ((1 + call_slack q c) * if call_kind q c = 2 then (Y (call_kind q c % 2) - fourth_centre (call_fourth q c)) ^ 6 else (Y (call_kind q c % 2) - fourth_centre (call_fourth q c)) ^ 4))
    positivity
  -- Otherwise `z` lies in just one cell, whose cap and calls apply.
  have disjoint : ∑ j ∈ range (job_size q 1), ∑ i ∈ range (job_size q 0), inCell q i j z ≤ 1 := by
    simp only [inCell, ← sum_mul, ← mul_sum]
    --> ⊢ (∑ i ∈ range (job_size q 0), stripe (job_edge q 0) i (z 0)) * ∑ i ∈ range (job_size q 1), stripe (job_edge q 1) i (z 1) ≤ 1
    have edges := (h.jobs q hq).2
    --> edges : ∀ axis < 2, ∀ i < job_size q axis, job_edge q axis i ≤ job_edge q axis (i + 1)
    exact (mul_le_of_le_one_left (sum_nonneg fun _ _ => stripe_nonneg ..)
      (sum_stripe_le (edges 0 two_pos) _)).trans (sum_stripe_le (edges 1 one_lt_two) _)
  suffices value - level_value 0 (job_profile q) - jobHidden q z Y ≤
    jobKnown q z Y + jobSextics q z Y by linarith
  refine (le_mul_of_le_one_left (by linarith) disjoint).trans ?_
  --> ⊢ (∑ j ∈ range (job_size q 1), ∑ i ∈ range (job_size q 0), inCell q i j z) * (… - jobHidden q z Y) ≤ jobKnown q z Y + jobSextics q z Y
  simp only [sum_mul, jobKnown, jobSextics, ← sum_add_distrib, ← mul_add]
  --> ⊢ ∑ x ∈ range (job_size q 1), ∑ i ∈ range (job_size q 0), inCell q i x z * … ≤ ∑ x ∈ range (job_size q 1), ∑ x_1 ∈ range (job_size q 0), inCell q x_1 x z * (∑ c ∈ range (call_count q + 1), bias (call_tilt q c) (z 0) * cellPoly q c x_1 x z Y + if job_probe q = probe_exact then ∑ k ∈ range 3, cap_weight k (cell_cap q x_1 x) * (atCap q x_1 x z Y (capForm (cell_cap q x_1 x) k) ^ 6 - 1 / 4) else 0)
  refine sum_le_sum fun j hj => sum_le_sum fun i hi => ?_
  --> j : ℕ;  hj : j ∈ range (job_size q 1);  i : ℕ;  hi : i ∈ range (job_size q 0)
  --> ⊢ inCell q i j z * … ≤ inCell q i j z * (∑ c ∈ range (call_count q + 1), bias (call_tilt q c) (z 0) * cellPoly q c i j z Y + if job_probe q = probe_exact then ∑ k ∈ range 3, cap_weight k (cell_cap q i j) * (atCap q i j z Y (capForm (cell_cap q i j) k) ^ 6 - 1 / 4) else 0)
  by_cases inside : inCell q i j z = 0
  --> inside : inCell q i j z = 0
  · simp [inside]
  --> inside : ¬inCell q i j z = 0
  refine mul_le_mul_of_nonneg_left ?_ inCell_nonneg
  -- Inside a cell, we use its cap.
  --> ⊢ … - jobHidden q z Y ≤ … + …
  obtain ⟨lt, same, centred, kind, -⟩ := h.cells q hq i (mem_range.1 hi) j (mem_range.1 hj)
  --> lt : cell_cap q i j < cap_count;  same : cap_profile (cell_cap q i j) = job_profile q
  --> centred : job_profile q < 2 ∨ cap_centre 1 (cell_cap q i j) = 0
  --> kind : if job_probe q = probe_exact then cap_sextic (cell_cap q i j) ≠ 0 ∧ call_count q = 0 else cap_sextic (cell_cap q i j) = 0 ∧ ∀ k < 3, cap_weight k (cell_cap q i j) * cell_slope q i j k (k % 2) ^ 4 ≤ cell_bought q i j k
  have place (f) : atCap q i j z Y f =
      f (cellOffset q i j z Y 0) (cell_sign q j * cellOffset q i j z Y 1) := by
    by_cases below : job_edge q 1 j < 0 <;> obtain zero | zero := centred <;>
      simp [atCap, cellOffset, cell_sign, below, zero, sub_eq_neg_add, add_comm]
  have cap := (h.caps.above (y := cell_sign q j * cellOffset q i j z Y 1) lt
    (cellOffset q i j z Y 0) (same ▸ fun line => by simp [cell_sign, line.not_gt]) side
    (same ▸ fun plane => by by_cases below : job_edge q 1 j < 0 <;>
      simp [plane, eq plane, cell_sign, cellOffset, below])).2
  --> cap : ∫ (ω : Fin 2 → ℝ), profile (cap_profile (cell_cap q i j)) (cap_centre 0 (cell_cap q i j) + cellOffset q i j z Y 0 + flow_noise * ω 0) (side + flow_noise * ω 1) ∂noise (Fin 2) ≤ capLower (cell_cap q i j) (cellOffset q i j z Y 0) (cell_sign q j * cellOffset q i j z Y 1) + ∑ k ∈ range 3, cap_weight k (cell_cap q i j) * capPower (cell_cap q i j) k (cellOffset q i j z Y 0) (cell_sign q j * cellOffset q i j z Y 1)
  rw [same, show _ + cellOffset q i j z Y 0 = job_offset q + probeValue (job_probe q) z Y 0 by
    simp [cell_centre, cellOffset]; ring, smeared] at cap
  --> cap : value ≤ …
  grw [sum_range_succ, cellPoly_lower, bias_last le_rfl, jobHidden, polyAt_skew_le skew]
  split_ifs at kind with full
  --> full : job_probe q = probe_exact;  kind : cap_sextic (cell_cap q i j) ≠ 0 ∧ call_count q = 0
  --> ⊢ (long)
  · simp [full, kind, place, capPower, cap_degree, sum_range_succ] at cap ⊢
    --> cap : value ≤ … + (cap_weight 0 (cell_cap q i j) * capForm (cell_cap q i j) 0 (cellOffset q i j z Y 0) … ^ 6 + cap_weight 1 (cell_cap q i j) * capForm (cell_cap q i j) 1 (cellOffset q i j z Y 0) (cell_sign q j * cellOffset q i j z Y 1) ^ 6 + cap_weight 2 (cell_cap q i j) * capForm (cell_cap q i j) 2 (cellOffset q i j z Y 0) (cell_sign q j * cellOffset q i j z Y 1) ^ 6)
    --> ⊢ (long)
    linarith
  --> full : ¬job_probe q = probe_exact
  --> kind : cap_sextic (cell_cap q i j) = 0 ∧ ∀ k < 3, cap_weight k (cell_cap q i j) * cell_slope q i j k (k % 2) ^ 4 ≤ cell_bought q i j k
  --> ⊢ (long)
  have paid := (h.bought_le hq inside kind.1 Y).trans' <| sum_le_sum fun k hk =>
    mul_le_mul_of_nonneg_right (kind.2 k (mem_range.1 hk))
      (ite_nonneg (capPower_nonneg ..) (by positivity))
  --> paid : (∑ i_1 ∈ range 3, cap_weight i_1 (cell_cap q i j) * cell_slope q i j i_1 (i_1 % 2) ^ 4 * if i_1 = 2 then atCap q i j z Y (capPower (cell_cap q i j) 2) else cellOffset q i j z Y i_1 ^ 4) ≤ ∑ c ∈ range (call_count q), bias (call_tilt q c) (z 0) * (cellPoly q c i j z Y + callHidden q c Y)
  --> ⊢ (long)
  simp [full, kind.1, place, capPower, cap_degree, capForm, cap_form, cell_slope, sum_range_succ,
    mul_add, sum_add_distrib] at cap paid ⊢
  --> cap : value ≤ … + (cap_weight 0 (cell_cap q i j) * cellOffset q i j z Y 0 ^ 4 + cap_weight 1 (cell_cap q i j) * … ^ 4 + cap_weight 2 (cell_cap q i j) * min (cellOffset q i j z Y 0 + cap_axis 2 2 (cell_cap q i j)) 0 ^ 4)
  --> paid : cap_weight 0 (cell_cap q i j) * cellOffset q i j z Y 0 ^ 4 + cap_weight 1 (cell_cap q i j) * cell_sign q j ^ 4 * cellOffset q i j z Y 1 ^ 4 + cap_weight 2 (cell_cap q i j) * min (cellOffset q i j z Y 0 + cap_axis 2 2 (cell_cap q i j)) 0 ^ 4 ≤ ∑ x ∈ range (call_count q), bias (call_tilt q x) (z 0) * cellPoly q x i j z Y + ∑ x ∈ range (call_count q), bias (call_tilt q x) (z 0) * callHidden q x Y
  --> ⊢ (long)
  linarith

/-- **The bound from a job.** It is the top of the profile, less what each cell saves, plus the
calls. -/
theorem meanLe_job :
    letI w := reading (noisy (linearPart + y) flow_noise) (job_probe q)
    MeanLe (noise _) (fun ω => profile (job_profile q) (job_offset q + w 0 ω) (w 1 ω))
      (job_bound q) := by
  have hp := (h.jobs q hq).1
  -- Average over the independent noise.
  --> hp : job_probe q < probe_count
  have mem {m : Fin lattice_dim → Poly lattice_dim} {S} (hm : ∀ i k, shift i (m k) ∈ supported ℝ S)
      (a : Fin 2) : probeOf m (job_probe q) a ∈ supported ℝ S :=
    sum_mem fun _ _ => sum_mem fun _ _ => Subalgebra.smul_mem _ (hm _ _) _
  let F (x : (Fin 2 → ℝ) × (Fin 2 → ℝ)) :=
    profile (job_profile q) (job_offset q + x.1 0 + flow_noise * x.2 0) (x.1 1 + flow_noise * x.2 1)
  have hF : Measurable F := by unfold F profile; /-> ⊢ Measurable fun x => if job_profile q = 0 then 1 / √((job_offset q + x.1 0 + flow_noise * x.2 0) ^ 2 + (x.1 1 + flow_noise * x.2 1) ^ 2) else fine (fine_recoil (job_profile q)) (fine_price (job_profile q)) (fine_steep (job_profile q)) (fine_shift - (job_offset q + x.1 0 + flow_noise * x.2 0)) * Real.exp (-(fine_decay (job_profile q) * |x.1 1 + flow_noise * x.2 1|)) -/ split_ifs <;> fun_prop
  have pos (x) : 0 ≤ F x := ite_nonneg (by positivity)
    (mul_nonneg (fine_nonneg (h.caps.signs _).1 (h.caps.signs _).2.1 _ _) (Real.exp_nonneg _))
  have int (x) : MeanLe (noise _) (fun n => F (x, n)) _ :=
    h.caps.smearedLe_top (job_profile q) (job_offset q + x 0) _ (x 1) fun _ => rfl
  --> int : ∀ (x : Fin 2 → ℝ), MeanLe (noise (Fin 2)) (fun n => F (x, n)) (level_value 0 (job_profile q))
  have indep := indepFun_draw (mem h.flow.shift_mem) (mem (m := fun k => X (0, true, k)) (by simp))
  --> indep : ProbabilityTheory.IndepFun (fun ω i => draw (probeOf (linearPart + y) (job_probe q) ↑i) ω) (fun ω j => draw (probeOf (fun k => X (0, true, k)) (job_probe q) ↑j) ω) (noise (Var lattice_dim))
  suffices _ by
    --> this : ?m.578
    simpa [F, reading, probeOf_noisy, draw, add_assoc] using meanLe_of_indepFun (x := job_bound q)
      indep (by fun_prop) (h.isFrame_noise hp).measurePreserving hF pos (int · |>.1) this
  -- What remains is a function of `z` and `Y`.
  --> ⊢ MeanLe (noise (Var lattice_dim)) (fun ω => ∫ (y_1 : Fin 2 → ℝ), F (fun i => draw (probeOf (linearPart + y) (job_probe q) ↑i) ω, y_1) ∂noise (Fin 2)) (job_bound q)
  have smooth := (hF.stronglyMeasurable.integral_prod_right' (ν := noise _)).measurable.fun_comp
    (Measurable.of_eval
      fun a : Fin 2 => (moderate_draw (probeOf (linearPart + y) (job_probe q) a)).1)
  --> smooth : Measurable fun x => ∫ (y_1 : Fin 2 → ℝ), F (fun a => draw (probeOf (linearPart + y) (job_probe q) ↑a) x, y_1) ∂noise (Fin 2)
  refine ((((MeanLe.const _).add (h.meanLe_known hq)).add (h.meanLe_sextics hq)).add
    (.add (.sum fun c hc => h.meanLe_hidden hq (mem_range.1 hc)) (h.meanLe_skew hq))).of_le smooth
    (fun _ => integral_nonneg fun _ => pos _) fun ω => ?_
  --> ω : Var lattice_dim → ℝ  ⊢ (long)
  refine (h.smeared_le_job (side := reading (linearPart + y) (job_probe q) 1 ω) hq _
    fun plane => ?_).trans_eq' ?_
  --> plane : job_profile q < 2
  --> ⊢ reading (linearPart + y) (job_probe q) 1 ω = probeValue (job_probe q) ((fun ω k => draw (probeFrame (job_probe q) k) ω) ω) (fun x => reading y (job_probe q) x ω) 1
  · have plain := (h.plain q hq).2.resolve_left plane.not_ge
    --> plain : probe_guided (job_probe q) = 0
    simp [probeValue, reading, probeOf_add, h.probeOf_linearPart hp, plain, h.linear_one hp, draw]
  --> ⊢ ∫ (n : Fin 2 → ℝ), profile (job_profile q) (job_offset q + probeValue (job_probe q) ((fun ω k => draw (probeFrame (job_probe q) k) ω) ω) (fun x => reading y (job_probe q) x ω) 0 + flow_noise * n 0) (reading (linearPart + y) (job_probe q) 1 ω + flow_noise * n 1) ∂noise (Fin 2) = …
  · simp [F, probeValue, reading, probeOf_add, h.probeOf_linearPart hp, h.linear_zero hp, draw]

end CellFacts

end Jellium.Flow

end Flow.CellFacts

section Flow.UpperFacts

/-! # The upper bound from a polynomial flow

We add up the kinetic energy, the repulsion inside and outside the cavity, and the costs of the
tests and of the leash. -/

open Numerics MeasureTheory ProbabilityTheory Matrix Finset Jellium.Crystal
open MvPolynomial (X)
open scoped RealInnerProductSpace

namespace Jellium.Flow

variable {o t : ℕ} {y : Fin lattice_dim → Poly lattice_dim} {T b : ℝ}

/-- The assertions that match the bonds and the tests with their jobs. -/
structure UpperFacts (y : Fin lattice_dim → Poly lattice_dim) (T : ℝ) : Prop
    extends CellFacts y T where
  pairs : ∀ o < orbit_count, orbit_site o = site_origin ∨
    letI p := pair_probe o
    pair_job o < job_count ∧ job_profile (pair_job o) = 0 ∧ probe_length p = 2 ∧
    probe_site p 0 = orbit_site o ∧ probe_site p 1 = site_origin ∧
    probe_arrow p 0 = orbit_site o ∧ probe_arrow p 1 + orbit_site o = 2 * site_origin
  swap : 1 < orbit_count ∧ swap_site = orbit_site 1 ∧ swap_site ≠ site_origin ∧
    ∀ q < 2, q < job_count ∧ job_profile q = q + 1 ∧ job_probe q = pair_probe 1
  tests : ∀ t < test_count,
    letI q := test_job t
    q < job_count ∧ job_profile q = 3 ∧ job_margin q = test_margin t ∧
    test_turn t < turn_total ∧ probe_length (job_probe q) = test_length t ∧ ∀ k < test_length t,
      probe_site (job_probe q) k = turn_site (test_turn t) (test_site t k) ∧
      probe_arrow (job_probe q) k = turn_site (test_turn t) (test_arrow t k)
  room : 2 * flow_radius ≤ cavity_radius ∧ 0 < upper_stray ∧ 0 < upper_room

theorem along_gaussian_mem (c : Point lattice_dim) :
    along (noisy linearPart flow_noise) c ∈ linearForms _ :=
  Submodule.sum_smul_mem _ _ fun _ _ =>
    add_mem (sum_mem fun _ _ => Submodule.sum_smul_mem _ _ fun _ _ => X_mem_linearForms _)
      (Submodule.smul_mem _ _ (X_mem_linearForms _))

theorem noisy_add : noisy (linearPart + y) flow_noise = noisy linearPart flow_noise + y :=
  funext fun _ => add_right_comm ..

namespace UpperFacts

variable (h : UpperFacts y T)
include h

/-- An orbit's probe reads the components of its bond, divided by `√2`. -/
theorem reads_bond (ho : o < orbit_count) (ne : orbit_site o ≠ site_origin) :
    letI p := pair_probe o
    letI c a := probeArrow p a 0
    letI r m ω := bond crystal (numberedSite (orbit_site o)) (drawField m ω)
    (∀ m ω, ⟪c 0, r m ω⟫ = probe_norm p / 2 + reading m p 0 ω) ∧
      (∀ m ω, ⟪c 1, r m ω⟫ = reading m p 1 ω) ∧ 2 * ‖c 0‖ ^ 2 = 1 ∧ 2 * ‖c 1‖ ^ 2 = 1 ∧
        ∀ x, ‖x‖ ^ 2 = 2 * (⟪c 0, x⟫ ^ 2 + ⟪c 1, x⟫ ^ 2) := by
  obtain ⟨hq, -, two, head, foot, arrow, opposite⟩ := (h.pairs o ho).resolve_left ne
  --> hq : pair_job o < job_count;  two : probe_length (pair_probe o) = 2
  --> head : probe_site (pair_probe o) 0 = orbit_site o;  foot : probe_site (pair_probe o) 1 = site_origin
  --> arrow : probe_arrow (pair_probe o) 0 = orbit_site o
  --> opposite : probe_arrow (pair_probe o) 1 + orbit_site o = 2 * site_origin
  replace opposite := numberedSite_opposite opposite
  --> opposite : numberedSite (probe_arrow (pair_probe o) 1) = -numberedSite (orbit_site o)
  let k₀ := Fin.cast h.plane.symm 0
  let k₁ := Fin.cast h.plane.symm 1
  have sum (f : Fin lattice_dim → ℝ) : ∑ k, f k = f k₀ + f k₁ := by
    rw [← Fin.sum_congr' f h.plane.symm, Fin.sum_univ_two]
  have coeff (p j) : probeArrow p 0 j k₀ = site_position (probe_arrow p j) k₀ / probe_norm p ∧
      probeArrow p 0 j k₁ = site_position (probe_arrow p j) k₁ / probe_norm p ∧
      probeArrow p 1 j k₀ = -site_position (probe_arrow p j) k₁ / probe_norm p ∧
      probeArrow p 1 j k₁ = site_position (probe_arrow p j) k₀ / probe_norm p :=
    ⟨rfl, rfl, rfl, rfl⟩
  have long : 0 < probe_norm (pair_probe o) := (h.sizes _ (h.jobs _ hq).1).1
  have norm : probe_norm (pair_probe o) ^ 2 = _ := Real.sq_sqrt (Real.sqrt_pos.1 long).le
  --> norm : probe_norm (pair_probe o) ^ 2 = ∑ j ∈ range (probe_length (pair_probe o)), site_distance (probe_arrow (pair_probe o) j) ^ 2
  simp only [reading_eq, two, sum_range_succ, sum_range_zero, PiLp.inner_apply, Real.inner_apply,
    sum, coeff, head, foot, arrow, opposite, site_position_eq, site_distance_eq, site_origin_eq,
    IsNumbered.zero.site_eq, EuclideanSpace.real_norm_sq_eq, bond, map_neg, PiLp.neg_apply,
    PiLp.add_apply, PiLp.sub_apply] at norm ⊢
  --> norm : probe_norm (pair_probe o) ^ 2 = 0 + (((sitePos crystal) (numberedSite (orbit_site o))).ofLp k₀ ^ 2 + ((sitePos crystal) (numberedSite (orbit_site o))).ofLp k₁ ^ 2) + ((-((sitePos crystal) (numberedSite (orbit_site o))).ofLp k₀) ^ 2 + (-((sitePos crystal) (numberedSite (orbit_site o))).ofLp k₁) ^ 2)
  --> ⊢ (long)
  and_intros <;> intros <;> field_simp <;> (try rw [norm]) <;> ring

/-- Its job bounds the mean repulsion. -/
theorem meanLe_bond (ho : o < orbit_count) (ne : orbit_site o ≠ site_origin) :
    MeanLe (noise _) (fun ω => coulombKernel (bond crystal (numberedSite (orbit_site o))
      (drawField (noisy (linearPart + y) flow_noise) ω)))
      (1 / √2 * job_bound (pair_job o)) := by
  obtain ⟨hq, hill, -⟩ := (h.pairs o ho).resolve_left ne
  --> hq : pair_job o < job_count;  hill : job_profile (pair_job o) = 0
  obtain ⟨along, across, -, -, norm⟩ := h.reads_bond ho ne
  --> along : ∀ (m : Fin lattice_dim → Poly lattice_dim) (ω : Var lattice_dim → ℝ), ⟪(fun a => probeArrow (pair_probe o) a 0) 0, (fun m ω => bond crystal (numberedSite (orbit_site o)) (drawField m ω)) m ω⟫ = probe_norm (pair_probe o) / 2 + reading m (pair_probe o) 0 ω
  --> across : ∀ (m : Fin lattice_dim → Poly lattice_dim) (ω : Var lattice_dim → ℝ), ⟪(fun a => probeArrow (pair_probe o) a 0) 1, (fun m ω => bond crystal (numberedSite (orbit_site o)) (drawField m ω)) m ω⟫ = reading m (pair_probe o) 1 ω
  --> norm : ∀ (x : Point lattice_dim), ‖x‖ ^ 2 = 2 * (⟪(fun a => probeArrow (pair_probe o) a 0) 0, x⟫ ^ 2 + ⟪(fun a => probeArrow (pair_probe o) a 0) 1, x⟫ ^ 2)
  convert! (h.meanLe_job hq).const_mul (y := 1 / √2) (by positivity) using 2 with ω
  --> ω : Var lattice_dim → ℝ
  --> ⊢ … = 1 / √2 * profile (job_profile (pair_job o)) (job_offset (pair_job o) + reading (noisy (linearPart + y) flow_noise) (job_probe (pair_job o)) 0 ω) (reading (noisy (linearPart + y) flow_noise) (job_probe (pair_job o)) 1 ω)
  rw [coulombKernel, ← Real.sqrt_sq (norm_nonneg _), norm, along, across]
  --> ⊢ 1 / √(2 * ((probe_norm (pair_probe o) / 2 + reading (noisy (linearPart + y) flow_noise) (pair_probe o) 0 ω) ^ 2 + reading (noisy (linearPart + y) flow_noise) (pair_probe o) 1 ω ^ 2)) = …
  simp [profile, job_offset, hill, pair_probe, mul_comm]

/-- **The mean cost of the test against the swap.** -/
theorem meanLe_swap :
    letI i := numberedSite swap_site
    ∃ f, Fines (box _ site_box) (fun v w => bond crystal i v + bond crystal i w ≠ 0) f loose_price ∧
      MeanLe (noise _) (fun ω => f (drawField (noisy (linearPart + y) flow_noise) ω))
        (job_bound 1 + job_bound 0) := by
  obtain ⟨ho, eq, ne, jobs⟩ := h.swap
  --> ho : 1 < orbit_count;  eq : swap_site = orbit_site 1;  ne : swap_site ≠ site_origin
  --> jobs : ∀ q < 2, q < job_count ∧ job_profile q = q + 1 ∧ job_probe q = pair_probe 1
  rw [eq] at ne ⊢
  --> ne : orbit_site 1 ≠ site_origin
  --> ⊢ ∃ f, Fines (Crystal.box lattice_dim site_box) (fun v w => bond crystal (numberedSite (orbit_site 1)) v + bond crystal (numberedSite (orbit_site 1)) w ≠ 0) f loose_price ∧ …
  obtain ⟨along, across, first, second, -⟩ := h.reads_bond ho ne
  --> along : ∀ (m : Fin lattice_dim → Poly lattice_dim) (ω : Var lattice_dim → ℝ), ⟪(fun a => probeArrow (pair_probe 1) a 0) 0, (fun m ω => bond crystal (numberedSite (orbit_site 1)) (drawField m ω)) m ω⟫ = probe_norm (pair_probe 1) / 2 + reading m (pair_probe 1) 0 ω
  --> across : ∀ (m : Fin lattice_dim → Poly lattice_dim) (ω : Var lattice_dim → ℝ), ⟪(fun a => probeArrow (pair_probe 1) a 0) 1, (fun m ω => bond crystal (numberedSite (orbit_site 1)) (drawField m ω)) m ω⟫ = reading m (pair_probe 1) 1 ω
  --> first : 2 * ‖(fun a => probeArrow (pair_probe 1) a 0) 0‖ ^ 2 = 1
  --> second : 2 * ‖(fun a => probeArrow (pair_probe 1) a 0) 1‖ ^ 2 = 1
  rw [← siteNumber_numberedSite (h.representatives 1 ho).1, site_origin_eq] at ne
  --> ne : siteNumber (numberedSite (orbit_site 1)) ≠ siteNumber 0
  refine ⟨_, fines_swap (isNumbered_numberedSite _) IsNumbered.zero (ne_of_apply_ne _ ne) first
    second h.caps.steep.2.1.le h.caps.steep.1.le h.caps.loose.price_nonneg, ?_⟩
  simpa [profile, job_offset, jobs, along, across, fine_recoil, fine_price, fine_steep, fine_decay,
    add_assoc] using (h.meanLe_job (jobs 1 one_lt_two).1).add (h.meanLe_job (jobs 0 two_pos).1)

/-- **The mean repulsion** of the sites within the cavity. -/
theorem meanLe_pairs : MeanLe (noise _) (fun ω => ∑ i ∈ (siteBall cavity_radius).erase 0,
    coulombKernel (bond crystal i (drawField (noisy (linearPart + y) flow_noise) ω)))
    pair_total := by
  refine (MeanLe.sum fun i hi =>
    ⟨(h.flow.hasBoundedDensity (ne_of_mem_erase hi)).integrable h.plane.ge
      (sitePos crystal i) |>.congr (.of_forall fun _ => congrArg _ (add_comm ..)), le_rfl⟩).trans ?_
  --> ⊢ ∑ t ∈ (siteBall cavity_radius).erase 0, ∫ (ω : Var lattice_dim → ℝ), coulombKernel ((sitePos crystal) t + (drawField (noisy (linearPart + y) flow_noise) ω t - drawField (noisy (linearPart + y) flow_noise) ω 0)) ∂noise (Var lattice_dim) ≤ pair_total
  rw [sum_erase _ (by simp [coulombKernel]), h.sum_orbits fun g hg i => ?_]
  --> ⊢ ∑ o ∈ range orbit_count, ↑(orbit_size o) * ∫ (ω : Var lattice_dim → ℝ), coulombKernel ((sitePos crystal) (numberedSite (orbit_site o)) + (drawField (noisy (linearPart + y) flow_noise) ω (numberedSite (orbit_site o)) - …)) ∂noise (Var lattice_dim) ≤ pair_total
  · refine sum_le_sum fun o ho => mul_le_mul_of_nonneg_left ?_ (Nat.cast_nonneg _)
    --> o : ℕ;  ho : o ∈ range orbit_count
    --> ⊢ … ≤ if orbit_site o = site_origin then 0 else 1 / √2 * job_bound (pair_job o)
    split_ifs with eq
    --> eq : orbit_site o = site_origin
    --> ⊢ ∫ (ω : Var lattice_dim → ℝ), coulombKernel ((sitePos crystal) (numberedSite (orbit_site o)) + (drawField (noisy (linearPart + y) flow_noise) ω (numberedSite (orbit_site o)) - drawField (noisy (linearPart + y) flow_noise) ω 0)) ∂noise (Var lattice_dim) ≤ 0
    · simp [eq, site_origin_eq, IsNumbered.zero.site_eq, coulombKernel]
    --> eq : ¬orbit_site o = site_origin  ⊢ … ≤ 1 / √2 * job_bound (pair_job o)
    · exact (h.meanLe_bond (mem_range.1 ho) eq).2
  -- All the bonds of an orbit have the same mean repulsion.
  --> g : ℕ;  hg : g < turn_total;  i : Site lattice_dim
  --> ⊢ ∫ (ω : Var lattice_dim → ℝ), coulombKernel ((sitePos crystal) ((turnSite g) i) + (drawField (noisy (linearPart + y) flow_noise) ω ((turnSite g) i) - …)) ∂noise (Var lattice_dim) = ∫ (ω : Var lattice_dim → ℝ), coulombKernel ((sitePos crystal) i + (drawField (noisy (linearPart + y) flow_noise) ω i - drawField (noisy (linearPart + y) flow_noise) ω 0)) ∂noise (Var lattice_dim)
  have turn := h.isTurn hg
  --> turn : IsTurn crystal (turnSite g) (turnMatrix g)
  refine .trans
    (congrArg _ (funext fun ω => congrArg (1 / ·) (norm_eq_of_orthogonal turn.orthogonal ?_)))
    (((h.isCovariant hg).identDistrib turn).comp
      (u := fun v => coulombKernel (bond crystal i v)) (by unfold bond; fun_prop)).integral_eq
  --> ω : Var lattice_dim → ℝ
  --> ⊢ ….ofLp = turnMatrix g *ᵥ (bond crystal i ((fun ω i => WithLp.toLp 2 ((turnMatrix g)ᵀ *ᵥ (drawField (noisy (linearPart + y) flow_noise) ω ((turnSite g) i)).ofLp)) ω)).ofLp
  simp [bond, mulVec_add, mulVec_sub, mul_eq_one_comm.1 turn.orthogonal, turn.sitePos_eq]

/-- **The mean cost of a linear test.** -/
theorem meanLe_test (ht : t < test_count) : 0 < test_gradient t ∧
    MeanLe (noise _) (fun ω => fine (5 / 16 * test_steep ^ 2) loose_price test_steep
      (testValue t (drawField (noisy (linearPart + y) flow_noise) ω) / √(test_gradient t)))
      (job_bound (test_job t)) := by
  obtain ⟨hq, flat, margin, hg, length, terms⟩ := h.tests t ht
  --> hq : test_job t < job_count;  flat : job_profile (test_job t) = 3
  --> margin : job_margin (test_job t) = test_margin t;  hg : test_turn t < turn_total
  --> length : probe_length (job_probe (test_job t)) = test_length t
  --> terms : ∀ k < test_length t, probe_site (job_probe (test_job t)) k = turn_site (test_turn t) (test_site t k) ∧ probe_arrow (job_probe (test_job t)) k = turn_site (test_turn t) (test_arrow t k)
  have job := h.meanLe_job hq
  --> job : MeanLe (noise (Var lattice_dim)) (fun ω => profile (job_profile (test_job t)) (job_offset (test_job t) + reading (noisy (linearPart + y) flow_noise) (job_probe (test_job t)) 0 ω) (reading (noisy (linearPart + y) flow_noise) (job_probe (test_job t)) 1 ω)) (job_bound (test_job t))
  simp [profile, job_offset, flat, margin, fine_recoil, fine_price, fine_steep, fine_decay,
    add_assoc, ← sub_eq_add_neg] at job
  --> job : MeanLe (noise (Var lattice_dim)) (fun ω => fine (5 / 16 * test_steep ^ 2) loose_price test_steep (-… - test_margin t / probe_norm (job_probe (test_job t)))) (job_bound (test_job t))
  have long := (h.sizes _ (h.jobs _ hq).1).1
  --> long : 0 < probe_norm (job_probe (test_job t))
  generalize job_probe (test_job t) = p at *
  -- The job is for the test's image under a symmetry, which has the same distribution.
  --> p : ℕ;  length : probe_length p = test_length t
  --> terms : ∀ k < test_length t, probe_site p k = … ∧ probe_arrow p k = …
  --> job : MeanLe (noise (Var lattice_dim)) (fun ω => fine (5 / 16 * test_steep ^ 2) loose_price test_steep (-reading (noisy (linearPart + y) flow_noise) p 0 ω - test_margin t / probe_norm p)) (job_bound (test_job t))
  --> long : 0 < probe_norm p
  let X (A : Site lattice_dim → Site lattice_dim) (ω i j) :=
    ⟪sitePos crystal (A i), drawField (noisy (linearPart + y) flow_noise) ω (A j)⟫
  have turn := h.isTurn hg
  --> turn : IsTurn crystal (turnSite (test_turn t)) (turnMatrix (test_turn t))
  set A := turnSite (test_turn t)
  have law : IdentDistrib (X A) (X id) (noise _) (noise _) := by
    simpa only [X, id, Function.comp_def, EuclideanSpace.inner_eq_star_dotProduct, star_trivial,
      turn.sitePos_eq, dotProduct_mulVec, mulVec_transpose] using
      ((h.isCovariant hg).identDistrib (A := A) turn).comp
        (u := fun v i j => ⟪sitePos crystal i, v j⟫) (by fun_prop)
  -- Its probe's first function is that image, over the length of its gradient.
  --> law : IdentDistrib (X ⇑A) (X id) (noise (Var lattice_dim)) (noise (Var lattice_dim))
  have image (k) (hk : k ∈ range (test_length t)) :
      numberedSite (probe_site p k) = A (numberedSite (test_site t k)) ∧
      numberedSite (probe_arrow p k) = A (numberedSite (test_arrow t k)) := by
    obtain ⟨site, near, arrow, short⟩ := h.caps.loose.corners.sites t ht k (mem_range.1 hk)
    --> site : test_site t k < site_count;  near : 2 * site_leash + site_distance (test_site t k) < site_reach
    --> arrow : test_arrow t k < site_count;  short : site_distance (test_arrow t k) < site_reach
    rw [← h.numberedSite_turn_site hg arrow short,
      ← h.numberedSite_turn_site hg site (by linarith [h.caps.loose.flat.2])]
    --> ⊢ numberedSite (probe_site p k) = numberedSite (turn_site (test_turn t) (test_site t k)) ∧ numberedSite (probe_arrow p k) = numberedSite (turn_site (test_turn t) (test_arrow t k))
    simp [terms k (mem_range.1 hk)]
  have same : probe_norm p = √(test_gradient t) := by
    simp +contextual only [probe_norm, test_gradient, length, site_distance_eq, image, turn.norm_eq]
  have arrow (k) :
      probeArrow p 0 k = (probe_norm p)⁻¹ • sitePos crystal (numberedSite (probe_arrow p k)) := by
    ext
    --> i✝ : Fin lattice_dim
    --> ⊢ (probeArrow p 0 k).ofLp i✝ = ((probe_norm p)⁻¹ • (sitePos crystal) (numberedSite (probe_arrow p k))).ofLp i✝
    simp [probeArrow, probe_coeff, site_position_eq, inv_mul_eq_div]
  replace law := law.comp (u := fun x => fine (5 / 16 * test_steep ^ 2) loose_price test_steep
    ((-∑ k ∈ range (test_length t),
      x (numberedSite (test_arrow t k)) (numberedSite (test_site t k)) - test_margin t) /
      √(test_gradient t)))
    (by fun_prop)
  simp +contextual only [reading_eq, length, arrow, image, same, real_inner_smul_left,
    inv_mul_eq_div, ← sum_div, ← neg_div, ← sub_div] at job
  --> job : MeanLe (noise (Var lattice_dim)) (fun ω => fine (5 / 16 * test_steep ^ 2) loose_price test_steep ((-∑ i ∈ range (test_length t), ⟪(sitePos crystal) (A (numberedSite (test_arrow t i))), drawField (noisy (linearPart + y) flow_noise) ω (A (numberedSite (test_site t i)))⟫ - test_margin t) / √(test_gradient t))) (job_bound (test_job t))
  simp only [testValue, inner_neg_left, sum_neg_distrib]
  --> ⊢ 0 < test_gradient t ∧ MeanLe (noise (Var lattice_dim)) (fun ω => fine (5 / 16 * test_steep ^ 2) loose_price test_steep ((-∑ x ∈ range (test_length t), ⟪(sitePos crystal) (numberedSite (test_arrow t x)), drawField (noisy (linearPart + y) flow_noise) ω (numberedSite (test_site t x))⟫ - test_margin t) / √(test_gradient t))) (job_bound (test_job t))
  exact ⟨Real.sqrt_pos.1 (same ▸ long), law.integrable_snd job.1, law.integral_eq.ge.trans job.2⟩

/-- The variance of the linear part, together with the independent noise. -/
theorem gaussian_eq : mean (probeOf (noisy linearPart flow_noise) 0 0 ^ 2) = upper_gaussian := by
  have apart : mean (probeOf (fun k => X (0, true, k)) 0 0 * probeFrame 0 0) = 0 := by
    simp [h.probeOf_zero, along, Finset.sum_mul, mean_X_mul, probeFrame, mean_pderiv_tableForm]
  have unit : mean (probeOf _ 0 0 * probeOf _ 0 0) = 1 :=
    (h.isFrame_noise h.probe_count_pos).mean_mul 0 0
  --> unit : mean (probeOf (fun k => X (0, true, k)) 0 0 * probeOf (fun k => X (0, true, k)) 0 0) = 1
  simp [probeOf_noisy, h.probeOf_linearPart h.probe_count_pos, h.linear_zero h.probe_count_pos, sq,
    mul_add, add_mul, apart, unit, mul_comm (probeFrame 0 0),
    (h.isFrame h.probe_count_pos).mean_mul, upper_gaussian]

/-- Bounds on the second and fourth moments of one coordinate of a displacement. -/
theorem moments : mean (probeOf (noisy (linearPart + y) flow_noise) 0 0 ^ 2) ≤ upper_second ∧
    mean (probeOf (noisy (linearPart + y) flow_noise) 0 0 ^ 4) ≤ upper_fourth := by
  have second : mean (probeOf y 0 0 ^ 2) ≤ probe_moment 0 2 0 0 0 + probe_error 0 2 := by
    obtain ⟨c, tilted, near⟩ :=
      h.flow.moment_near 0 h.probe_count_pos 2 0 (by grind only [probe_known, probe_order])
    --> c : ℕ → ℕ → ℝ
    --> tilted : ∀ (t₀ t₁ : ℝ), mean ((tilt (probeTilt 0 t₀ t₁)) (probed y 0 0 ^ 2 * probed y 0 1 ^ 0)) = ∑ k ∈ range (probe_size (2 + 0)), ∑ l ∈ range (probe_size (2 + 0)), c k l * t₀ ^ k * t₁ ^ l
    --> near : √(∑ k ∈ range (probe_size (2 + 0)), ∑ l ∈ range (probe_size (2 + 0)), ↑k.factorial * ↑l.factorial * (c k l - probe_moment 0 2 0 k l) ^ 2) ≤ probe_error 0 (2 + 0)
    have eq : mean (probeOf y 0 0 ^ 2) = c 0 0 := by
      simpa [tilt_probeTilt_zero, probed_plain h.plain_zero, zero_pow_eq, probe_size] using
        tilted 0 0
    rw [eq, ← sub_le_iff_le_add']
    --> ⊢ c 0 0 - probe_moment 0 2 0 0 0 ≤ probe_error 0 2
    refine (Real.le_sqrt_of_sq_le ?_).trans near
    --> ⊢ (c 0 0 - probe_moment 0 2 0 0 0) ^ 2 ≤ ∑ k ∈ range (probe_size (2 + 0)), ∑ l ∈ range (probe_size (2 + 0)), ↑k.factorial * ↑l.factorial * (c k l - probe_moment 0 2 0 k l) ^ 2
    rw [← sum_product']
    --> ⊢ … ≤ ∑ x ∈ range (probe_size (2 + 0)) ×ˢ range (probe_size (2 + 0)), ↑x.1.factorial * ↑x.2.factorial * (c x.1 x.2 - probe_moment 0 2 0 x.1 x.2) ^ 2
    exact (single_le_sum (a := (0, 0)) (fun _ _ => by positivity) (by simp [probe_size])).trans'
      (by simp)
  have sum := moments_linear_add (y := probeOf y 0 0) (h.probeOf_zero ▸ along_gaussian_mem _)
    (by simp [h.probeOf_zero, along, h.flow.nonlinear])
  --> sum : mean ((probeOf (noisy linearPart flow_noise) 0 0 + probeOf y 0 0) ^ 2) = mean (probeOf (noisy linearPart flow_noise) 0 0 ^ 2) + mean (probeOf y 0 0 ^ 2) ∧ mean ((probeOf (noisy linearPart flow_noise) 0 0 + probeOf y 0 0) ^ 4) ≤ 1.372 * (3 * mean (probeOf (noisy linearPart flow_noise) 0 0 ^ 2) ^ 2) + 1000 * mean (probeOf y 0 0 ^ 4)
  grw [h.gaussian_eq, h.fourth_zero, ← probeOf_add, ← noisy_add] at sum
  --> sum : mean (probeOf (noisy (linearPart + y) flow_noise) 0 0 ^ 2) = upper_gaussian + mean (probeOf y 0 0 ^ 2) ∧ mean (probeOf (noisy (linearPart + y) flow_noise) 0 0 ^ 4) ≤ 1.372 * (3 * upper_gaussian ^ 2) + 1000 * fourth_value 0
  exact ⟨by grw [sum.1, second, upper_second], sum.2⟩

/-- **The upper bound**, for any cell of the gas, with half of the electrons of each spin. By
`spare`, the trial crystal is dense enough to make up for the particles that the leash discards. -/
theorem energyBelow {e : Fin 2 → Point 2} (he : 0 < cellVolume e)
    (spare : 0 < upper_spare (cellVolume e)) (hb : upper_bound (cellVolume e) T < b) :
    EnergyBelow e (· / 2) b := by
  obtain ⟨linear, bend⟩ := h.flow.covariant 2 h.sixfold.1
  -- The chance of breaking the leash.
  --> linear : IsCovariant (turnSite 2) (turnMatrix 2) linearPart
  --> bend : IsCovariant (turnSite 2) (turnMatrix 2) y
  have escape := (h.isIsotropic bend).escape_le h.fourth_zero h.plane
    (h.gaussian_eq ▸ h.isIsotropic (linear.noisy flow_noise)) along_gaussian_mem
    (add_pos_of_nonneg_of_pos (sq_nonneg _) (pow_pos h.flow.noise_pos 2)) h.room.2.1 h.room.2.2
  --> escape : (noise (Var lattice_dim)).real {ω | site_leash - 1 < ‖drawField (noisy linearPart flow_noise + y) ω 0‖} ≤ 4 * Real.exp (-(upper_stray ^ 2 / (2 * (probe_width 0 ^ 2 + flow_noise ^ 2)))) + 8 / 3 * fourth_value 0 / (site_leash - 1 - 1.5 * upper_stray) ^ 4
  obtain ⟨f, swap, mean⟩ := h.meanLe_swap
  --> f : (Site lattice_dim → Point lattice_dim) → ℝ
  --> swap : Fines (Crystal.box lattice_dim site_box) (fun v w => bond crystal (numberedSite swap_site) v + bond crystal (numberedSite swap_site) w ≠ 0) f loose_price
  --> mean : MeanLe (noise (Var lattice_dim)) (fun ω => f (drawField (noisy (linearPart + y) flow_noise) ω)) (job_bound 1 + job_bound 0)
  refine h.caps.loose.energyBelow h.flow.isCrystalState (fun _ => h.room.1.trans')
    (noisy_add ▸ escape) h.caps.steep.2.2.le (fun _ => h.meanLe_test) swap mean
    (h.potentialLe _ h.meanLe_pairs fun i far => ?_) he rfl spare hb
  -- Beyond the cavity, the two ends of a bond are independent.
  --> i : Site lattice_dim;  far : cavity_radius < ‖(sitePos crystal) i‖
  --> ⊢ MeanLe (noise (Var lattice_dim)) (fun ω => cavity_quadratic * ‖drawField (noisy (linearPart + y) flow_noise) ω i - drawField (noisy (linearPart + y) flow_noise) ω 0‖ ^ 2 + cavity_quartic * ‖drawField (noisy (linearPart + y) flow_noise) ω i - drawField (noisy (linearPart + y) flow_noise) ω 0‖ ^ 4) upper_far
  have indep := (h.flow.isLocalField.indep ![i] ![0] (by simpa using h.room.1.trans_lt far)).comp
    (measurable_pi_apply 0) (measurable_pi_apply 0)
  --> indep : ((fun f => f 0) ∘ fun x => drawField (noisy (linearPart + y) flow_noise) x ∘ ![i]) ⟂ᵢ[noise (Var lattice_dim)] (fun f => f 0) ∘ fun x => drawField (noisy (linearPart + y) flow_noise) x ∘ ![0]
  obtain ⟨second, fourth⟩ := (h.isIsotropic (h.isCovariant h.sixfold.1)).meanLe_far
    (i := i) h.moments.2 h.plane indep
  --> second : MeanLe (noise (Var lattice_dim)) (fun ω => ‖drawField (noisy (linearPart + y) flow_noise) ω i - drawField (noisy (linearPart + y) flow_noise) ω 0‖ ^ 2) (2 * (2 * Flow.mean (probeOf (noisy (linearPart + y) flow_noise) 0 0 ^ 2)))
  --> fourth : MeanLe (noise (Var lattice_dim)) (fun ω => ‖drawField (noisy (linearPart + y) flow_noise) ω i - drawField (noisy (linearPart + y) flow_noise) ω 0‖ ^ 4) (8 / 3 * (2 * upper_fourth + 6 * Flow.mean (probeOf (noisy (linearPart + y) flow_noise) 0 0 ^ 2) ^ 2))
  have := zero_le_mean_sq (probeOf (noisy (linearPart + y) flow_noise) 0 0)
  --> this : 0 ≤ Flow.mean (probeOf (noisy (linearPart + y) flow_noise) 0 0 ^ 2)
  refine ((second.trans ?_).const_mul h.signs.1).add ((fourth.trans ?_).const_mul h.signs.2) <;>
    grw [h.moments.1]

/-- So `b` is not a lower bound. -/
theorem not_energyAtLeast {e : Fin 2 → Point 2} (he : 0 < cellVolume e)
    (spare : 0 < upper_spare (cellVolume e)) (hb : upper_bound (cellVolume e) T < b) :
    ¬EnergyAtLeast e (· / 2) b :=
  (h.energyBelow he spare hb).not_energyAtLeast

end UpperFacts

end Jellium.Flow

end Flow.UpperFacts

/-! # Part 18. Computing the anharmonic crystal's first two moments

We build a flow from the data, and sum Wick's diagrams for what the last part assumed. That takes
hours even in whole numbers, so most of the remaining sections are there for speed. Their result is
the last theorem of `Flow.StateFacts`, and a reader who wants only the physics can take it on trust.

From here on, a variable is a number `2 * slot + axis`, where the *slot* names the `ζ` or the `ξ` of
one site. A monomial is a multiset of those numbers, and its *pattern* has forgotten their axes. A
*dictionary* numbers the monomials of a polynomial, with all their divisors. To *place* it at `n` is
to add `n` to all its slots, which moves it to the site with that number.

| the dictionary | and for patterns | belongs to                                                |
|----------------|------------------|-----------------------------------------------------------|
| 0              | 1                | the flow `m`                                              |
| 2              | 3                | the *leads* `ζ² / 2` and `-ξ · m / s`                     |
| 4              | 5                | the *push* `W`, which is the guess in the kinetic bound   |
| 6              | 7                | the *seed* in the data, whose images add up to `m + W`    |
| 8, 10, …       | 9, 11, …         | the nonlinear parts `Y` of the first few probes           |

If we shift the noise along `z`, or *tilt* it, then the Taylor coefficients of a mean are the
Hermite coefficients of that mean at a given `z`. So we need the derivatives of `Y` along two
directions (`LegFacts`, `RoughFacts`), and Parseval's identity does the rest (`SecondFacts`).
-/

section Flow.GraphFacts

/-! # The certificate's sparse rows

A row is a small hash table, with a word for each slot that it holds. So a loop over its words is a
sum over all slots, and two rows can meet at the cost of the shorter.

A *word* has its slot in its last 16 bits, and above those a target for each of the slot's two
variables. The `row` is itself one number, which holds its length, its key for hashing, and its
place in a table `T` of words. A *graph* `g` has a row for each of its nodes `k`. -/

open Numerics Finset

namespace Jellium.Flow

variable {M : Type*} [AddCommMonoid M] {T : ℕ → ℕ} {row a b c g i k s v : ℕ}

theorem finsum_eq_sum_range {n : ℕ} {f : ℕ → M} (h : ∀ v, n ≤ v → f v = 0) :
    ∑ᶠ v, f v = ∑ v ∈ range n, f v := finsum_eq_sum_of_support_subset _ (by grind)

theorem sum_range_mul (k n : ℕ) (f : ℕ → M) :
    ∑ v ∈ range (k * n), f v = ∑ s ∈ range n, ∑ c ∈ range k, f (k * s + c) := by
  induction n <;> simp [mul_add, sum_range_succ, sum_range_add _ (k * _), *]

/-- A sum over the slots, of the two variables in each. -/
theorem finsum_pairs {n : ℕ} (f : ℕ → M) (h : ∀ v, n ≤ v → f v = 0) :
    ∑ᶠ s, ∑ c ∈ range 2, f (2 * s + c) = ∑ v ∈ range n, f v := by
  rw [← eventually_constant_sum (n := 2 * n) h (by omega), sum_range_mul]
  --> ⊢ ∑ᶠ (s : ℕ), ∑ c ∈ range 2, f (2 * s + c) = ∑ s ∈ range n, ∑ c ∈ range 2, f (2 * s + c)
  exact finsum_eq_sum_range fun s _ => sum_eq_zero fun c _ => h _ (by omega)

@[simp] theorem word_slot_zero : word_slot 0 = 0 := by simp [word_slot]

@[simp] theorem word_entry_zero : word_entry 0 c = 0 := by simp [word_entry]

@[simp] theorem row_length_zero : row_length 0 = 0 := by simp [row_length]

theorem row_place_lt (ne : row_length row ≠ 0) : row_place row s < row_length row :=
  Nat.mod_lt _ ne.bot_lt

/-- The word with the slot `s` in a row of the table `T`, or else zero. -/
noncomputable def findWord (T : ℕ → ℕ) (row s : ℕ) : ℕ :=
  letI word := if row_length row = 0 then 0 else T (row_start row - row_place row s)
  if word_slot word = s then word else 0

theorem row_find_eq : row_find row s = findWord step_word row s := by
  simp [row_find, findWord, word_slot, row_start, row_place, row_key, row_length]

/-- A word that is found has the right slot, and is in the row. -/
theorem of_findWord (ne : findWord T row s ≠ 0) : word_slot (findWord T row s) = s ∧
    ∃ i < row_length row, T (row_start row - i) = findWord T row s :=
  ⟨by grind [findWord], row_place row s, row_place_lt (by grind [findWord]), by grind [findWord]⟩

theorem findWord_eq_zero (le : 2 ^ 16 ≤ s) : findWord T row s = 0 := by grind [findWord, word_slot]

/-- Each of its words is in its place. -/
def IsRow (T : ℕ → ℕ) (row : ℕ) : Prop := ∀ i < row_length row,
  letI word := T (row_start row - i)
  word ≠ 0 → word_slot word ≠ 0 ∧ row_place row (word_slot word) = i

/-- `G` at the slot `s` and the words that two rows have for it, if placed at `a` and `b`. -/
noncomputable def meet (T : ℕ → ℕ) (G : ℕ → ℕ → ℕ → ℕ) (left right a b s : ℕ) : ℕ :=
  if findWord T left (s - a) = 0 ∨ findWord T right (s - b) = 0 then 0
  else G s (findWord T left (s - a)) (findWord T right (s - b))

theorem meet_comm (G : ℕ → ℕ → ℕ → ℕ) (left right : ℕ) :
    meet T G left right a b = meet T (fun s x y => G s y x) right left b a := by grind [meet]

theorem finsum_meet (G : ℕ → ℕ → ℕ → ℕ) (left right : ℕ) :
    ∑ᶠ s, meet T G left right a b s = ∑ s ∈ range (2 ^ 16 + a), meet T G left right a b s :=
  finsum_eq_sum_range fun _ _ => ite_eq_left (.inl (findWord_eq_zero (by omega)))

namespace IsRow

variable (h : IsRow T row)
include h

/-- Each word of the row can be found. -/
theorem find_word (lt : i < row_length row) (ne : T (row_start row - i) ≠ 0) :
    findWord T row (word_slot (T (row_start row - i))) = T (row_start row - i) := by
  grind [findWord, h i lt ne]

theorem slot_add (ne : findWord T row (s - a) ≠ 0) :
    word_slot (findWord T row (s - a)) + a = s ∧ a < s := by
  obtain ⟨slot, i, lt, eq⟩ := of_findWord ne
  --> slot : word_slot (findWord T row (s - a)) = s - a;  i : ℕ;  lt : i < row_length row
  --> eq : T (row_start row - i) = findWord T row (s - a)
  grind [h i lt]

/-- A loop over a row's words is a sum over the slots. -/
theorem sum_eq (a : ℕ) {I : Finset ℕ} (F : ℕ → ℕ → M) (zero : ∀ s, F s 0 = 0)
    (cover : ∀ s, F s (findWord T row (s - a)) ≠ 0 → s ∈ I) :
    ∑ i ∈ range (row_length row),
      F (word_slot (T (row_start row - i)) + a) (T (row_start row - i)) =
    ∑ s ∈ I, F s (findWord T row (s - a)) := by
  have used {s word} (ne : F s word ≠ 0) : word ≠ 0 := by grind
  refine sum_bij_ne_zero (fun i _ _ => word_slot (T (row_start row - i)) + a)
    (fun i hi ne => cover _ ?_) (fun i hi ne j hj ne' eq => ?_) (fun s _ ne => ?_) fun i hi ne => ?_
  --> i : ℕ;  hi : i ∈ range (row_length row)
  --> ne : F (word_slot (T (row_start row - i)) + a) (T (row_start row - i)) ≠ 0
  --> ⊢ F (word_slot (T (row_start row - i)) + a) (findWord T row (word_slot (T (row_start row - i)) + a - a)) ≠ 0
  · rwa [Nat.add_sub_cancel, h.find_word (mem_range.1 hi) (used ne)]
  --> i : ℕ;  hi : i ∈ range (row_length row)
  --> ne : F (word_slot (T (row_start row - i)) + a) (T (row_start row - i)) ≠ 0;  j : ℕ
  --> hj : j ∈ range (row_length row)
  --> ne' : F (word_slot (T (row_start row - j)) + a) (T (row_start row - j)) ≠ 0
  --> eq : word_slot (T (row_start row - i)) + a = word_slot (T (row_start row - j)) + a  ⊢ i = j
  · rw [← (h i (mem_range.1 hi) (used ne)).2, add_right_cancel eq,
      (h j (mem_range.1 hj) (used ne')).2]
  --> s : ℕ;  x✝ : s ∈ I;  ne : F s (findWord T row (s - a)) ≠ 0
  --> ⊢ ∃ a_1, ∃ (_ : a_1 ∈ range (row_length row)) (_ : F (word_slot (T (row_start row - a_1)) + a) (T (row_start row - a_1)) ≠ 0), word_slot (T (row_start row - a_1)) + a = s
  · obtain ⟨-, i, lt, eq⟩ := of_findWord (used ne)
    --> i : ℕ;  lt : i < row_length row;  eq : T (row_start row - i) = findWord T row (s - a)
    exact ⟨i, by simp [eq, h.slot_add (used ne), lt, ne]⟩
  --> i : ℕ;  hi : i ∈ range (row_length row)
  --> ne : F (word_slot (T (row_start row - i)) + a) (T (row_start row - i)) ≠ 0
  --> ⊢ … = F (word_slot (T (row_start row - i)) + a) (findWord T row (word_slot (T (row_start row - i)) + a - a))
  · rw [Nat.add_sub_cancel, h.find_word (mem_range.1 hi) (used ne)]

/-- To meet two rows, loop over one and search the other. -/
theorem sum_meet (G : ℕ → ℕ → ℕ → ℕ) (right a b : ℕ) :
    ∑ i ∈ range (row_length row), (letI own := T (row_start row - i)
      letI other := if own = 0 then 0 else findWord T right (word_slot own + a - b)
      if other = 0 then 0 else G (word_slot own + a) own other) =
    ∑ᶠ s, meet T G row right a b s := by
  rw [finsum_meet]
  --> ⊢ … = ∑ s ∈ range (2 ^ 16 + a), meet T G row right a b s
  exact (sum_congr rfl (by grind)).trans <| h.sum_eq a (fun s own =>
    if own = 0 ∨ findWord T right (s - b) = 0 then 0 else G s own (findWord T right (s - b)))
    (by simp) (by grind [= findWord_eq_zero])

end IsRow

/-- The numerics replace a faulty row by the empty one, so this needs no assertion. -/
theorem graph_row_checked (lt : i < row_length (graph_row g k)) :
    letI word := row_word (graph_row g k) i
    word = 0 ∨ word_slot word ≠ 0 ∧ row_place (graph_row g k) (word_slot word) = i ∧
      word_entry word 0 ≠ 0 := by
  simp only [graph_row, row_checked, sum_eq_zero_iff, mem_range] at lt ⊢
  split_ifs at lt ⊢ with _ good
  --> _ : k < graph_size g
  --> good : ∀ i < row_length (row_guess (g / 4294967296 + k)), (if row_word (row_guess (g / 4294967296 + k)) i = 0 ∨ word_slot (row_word (row_guess (g / 4294967296 + k)) i) ≠ 0 ∧ row_place (row_guess (g / 4294967296 + k)) (word_slot (row_word (row_guess (g / 4294967296 + k)) i)) = i ∧ word_entry (row_word (row_guess (g / 4294967296 + k)) i) 0 ≠ 0 then 0 else 1) = 0
  --> lt : i < row_length (row_guess (g / 4294967296 + k))
  --> ⊢ row_word (row_guess (g / 4294967296 + k)) i = 0 ∨ word_slot (row_word (row_guess (g / 4294967296 + k)) i) ≠ 0 ∧ row_place (row_guess (g / 4294967296 + k)) (word_slot (row_word (row_guess (g / 4294967296 + k)) i)) = i ∧ word_entry (row_word (row_guess (g / 4294967296 + k)) i) 0 ≠ 0
  · grind [good i lt]
  --> _ : k < graph_size g
  --> good : ¬∀ i < row_length (row_guess (g / 4294967296 + k)), (if row_word (row_guess (g / 4294967296 + k)) i = 0 ∨ word_slot (row_word (row_guess (g / 4294967296 + k)) i) ≠ 0 ∧ row_place (row_guess (g / 4294967296 + k)) (word_slot (row_word (row_guess (g / 4294967296 + k)) i)) = i ∧ word_entry (row_word (row_guess (g / 4294967296 + k)) i) 0 ≠ 0 then 0 else 1) = 0
  --> lt : i < row_length 0
  --> ⊢ row_word 0 i = 0 ∨ word_slot (row_word 0 i) ≠ 0 ∧ row_place 0 (word_slot (row_word 0 i)) = i ∧ word_entry (row_word 0 i) 0 ≠ 0
  all_goals simp at lt

theorem isRow_graph (g k : ℕ) : IsRow step_word (graph_row g k) :=
  fun _ lt ne => ((graph_row_checked lt).resolve_left ne).imp_right And.left

/-- One word holds the steps for both variables of its slot. -/
theorem graph_step_sub (hc : c < 2) : graph_step g k (2 * s + c - 2 * a) =
    word_entry (findWord step_word (graph_row g k) (s - a)) c := by
  rw [graph_step, row_find_eq, show (2 * s + c - 2 * a) / 2 = s - a by omega]
  --> ⊢ word_entry … ((2 * s + c - 2 * a) % 2) = word_entry (findWord step_word (graph_row g k) (s - a)) c
  by_cases zero : findWord step_word (graph_row g k) (s - a) = 0
  --> zero : findWord step_word (graph_row g k) (s - a) = 0
  · simp [zero]
  --> zero : ¬findWord step_word (graph_row g k) (s - a) = 0
  · have := (isRow_graph g k).slot_add zero
    --> this : word_slot (findWord step_word (graph_row g k) (s - a)) + a = s ∧ a < s
    exact congrArg _ (by omega)

theorem graph_step_eq_zero :
    graph_step g k (2 * s - 2 * a) = 0 ↔ findWord step_word (graph_row g k) (s - a) = 0 := by
  rw [← add_zero (2 * s), graph_step_sub two_pos]
  --> ⊢ word_entry (findWord step_word (graph_row g k) (s - a)) 0 = 0 ↔ findWord step_word (graph_row g k) (s - a) = 0
  refine ⟨not_imp_not.1 fun ne => ?_, by simp +contextual⟩
  --> ne : ¬findWord step_word (graph_row g k) (s - a) = 0
  --> ⊢ ¬word_entry (findWord step_word (graph_row g k) (s - a)) 0 = 0
  obtain ⟨-, i, lt, eq⟩ := of_findWord ne
  --> i : ℕ;  lt : i < row_length (graph_row g k)
  --> eq : step_word (row_start (graph_row g k) - i) = findWord step_word (graph_row g k) (s - a)
  grind [graph_row_checked lt, row_word]

/-- A loop over a graph meets all its steps. -/
theorem of_graph_step (ne : graph_step g k v ≠ 0) :
    (k < graph_size g ∧ 2 ≤ v ∧ v < 2 ^ 17) ∧ ∃ i < graph_width g k, graph_variable g k i = v := by
  replace ne : findWord step_word (graph_row g k) (v / 2) ≠ 0 := by
    grind [graph_step, row_find_eq, word_entry_zero]
  obtain ⟨slot, i, lt, eq⟩ := of_findWord ne
  --> slot : word_slot (findWord step_word (graph_row g k) (v / 2)) = v / 2;  i : ℕ
  --> lt : i < row_length (graph_row g k)
  --> eq : step_word (row_start (graph_row g k) - i) = findWord step_word (graph_row g k) (v / 2)
  have := mt findWord_eq_zero ne
  --> this : ¬2 ^ 16 ≤ v / 2
  have := (isRow_graph g k).slot_add (s := v / 2) (a := 0) ne
  --> this : word_slot (findWord step_word (graph_row g k) (v / 2 - 0)) + 0 = v / 2 ∧ 0 < v / 2
  refine ⟨⟨by grind [graph_row, row_length_zero], by omega⟩, 2 * i + v % 2,
    by grind [graph_width], ?_⟩
  --> ⊢ graph_variable g k (2 * i + v % 2) = v
  rw [graph_variable, row_variable, row_word, show (2 * i + v % 2) / 2 = i by omega, eq]
  --> ⊢ 2 * word_slot (findWord step_word (graph_row g k) (v / 2)) + (2 * i + v % 2) % 2 = v
  omega

/-- So whatever it checks holds for every step. -/
theorem forall_steps {P : ℕ → ℕ → Prop} (ne : graph_step g k v ≠ 0)
    (h : ∀ k < graph_size g, ∀ i < graph_width g k, P k (graph_variable g k i)) : P k v := by
  obtain ⟨⟨lt, -⟩, i, hi, rfl⟩ := of_graph_step ne
  --> lt : k < graph_size g;  i : ℕ;  hi : i < graph_width g k
  --> ne : graph_step g k (graph_variable g k i) ≠ 0  ⊢ P k (graph_variable g k i)
  exact h k lt i hi

/-- A loop over a state's steps is a sum over all variables. -/
theorem sum_steps (a : ℕ) (F : ℕ → ℕ → M) (zero : ∀ v, F v 0 = 0) :
    ∑ i ∈ range (graph_width g k), F (graph_variable g k i + 2 * a) (row_target (graph_row g k) i) =
      ∑ᶠ v, F v (graph_step g k (v - 2 * a)) := by
  rw [finsum_eq_sum_of_support_subset (s := range (2 * (2 ^ 16 + a))) _ fun v ne => by
    --> v : ℕ;  ne : v ∈ Function.support fun v => F v (graph_step g k (v - 2 * a))
    --> ⊢ v ∈ ↑(range (2 * (2 ^ 16 + a)))
    grind [(of_graph_step (g := g) (k := k) (v := v - 2 * a) (by grind)).1]]
  --> ⊢ … = ∑ i ∈ range (2 * (2 ^ 16 + a)), F i (graph_step g k (i - 2 * a))
  simp only [graph_width, sum_range_mul, sum_comm (t := range 2)]
  --> ⊢ ∑ y ∈ range 2, ∑ x ∈ range (row_length (graph_row g k)), F (graph_variable g k (2 * x + y) + 2 * a) (row_target (graph_row g k) (2 * x + y)) = ∑ y ∈ range 2, ∑ x ∈ range (2 ^ 16 + a), F (2 * x + y) (graph_step g k (2 * x + y - 2 * a))
  refine sum_congr rfl fun c hc => ?_
  --> c : ℕ;  hc : c ∈ range 2
  --> ⊢ ∑ x ∈ range (row_length (graph_row g k)), F (graph_variable g k (2 * x + c) + 2 * a) (row_target (graph_row g k) (2 * x + c)) = ∑ x ∈ range (2 ^ 16 + a), F (2 * x + c) (graph_step g k (2 * x + c - 2 * a))
  rw [mem_range] at hc
  --> hc : c < 2
  simp only [graph_step_sub hc]
  --> ⊢ … = ∑ x ∈ range (2 ^ 16 + a), F (2 * x + c) (word_entry (findWord step_word (graph_row g k) (x - a)) c)
  rw [← (isRow_graph g k).sum_eq a (fun s word => F (2 * s + c) (word_entry word c))
    (by simp [zero]) (by grind [= findWord_eq_zero, word_entry_zero])]
  --> ⊢ … = ∑ i ∈ range (row_length (graph_row g k)), F (2 * (word_slot (step_word (row_start (graph_row g k) - i)) + a) + c) (word_entry (step_word (row_start (graph_row g k) - i)) c)
  simp [graph_variable, row_variable, row_target, row_word, Nat.mul_add_div, Nat.div_eq_of_lt hc,
    Nat.mod_eq_of_lt hc, mul_add, add_right_comm]

end Jellium.Flow

end Flow.GraphFacts

section Flow.DictionaryFacts

/-! # The dictionaries from their certificate

Here the variables are just numbers, two to a slot. Placing a dictionary at `n` adds `n` to all its
slots. Later that will be a translation of the lattice.

Below, `d` is a dictionary, `l` is a level, and `k` is the number of a monomial `μ`. -/

open Numerics Finset

namespace Jellium.Flow

variable {c d e k l m n v : ℕ} {μ : Multiset ℕ}

/-- The assertions about the dictionaries. -/
structure DictionaryFacts : Prop where
  counts : ∀ d < dict_total, 0 < dict_size d ∧ ∀ l < dict_levels,
    dict_count d (l + 1) ≤ dict_count d l ∧ graph_size (dict_graph d l) = dict_count d (l + 1)
  tree : ∀ d < dict_total, dict_node d 0 = 0x800000000000 ∧ ∀ k < dict_size d, k = 0 ∨
    dict_step d (dict_parent d k) (dict_last d k) = k ∧
    dict_degree d k = dict_degree d (dict_parent d k) + 1 ∧
    dict_factorial d k = dict_factorial d (dict_parent d k) * dict_power d (dict_last d k) k
  sound : ∀ d < dict_total, ∀ k < graph_size (dict_steps d), ∀ i < graph_width (dict_steps d) k,
    dict_sound d k (graph_variable (dict_steps d) k i) = 1
  nested : ∀ d < dict_total, ∀ l < dict_levels, ∀ b < 2,
    letI g := dict_graph d (l + b)
    ∀ k < graph_size g, ∀ i < graph_width g k, dict_nested d l k (graph_variable g k i) = 1
  drops : ∀ d < dict_total, dict_chain d + dict_size d ≤ 0x100000000 ∧ ∀ k < dict_size d,
    dict_cursor d 0x100000 k - 1 - chain_drop (dict_chain d + k) =
      dict_cursor d 0x100000 (dict_parent d k)
  patterns : dict_total % 2 = 0 ∧ ∀ d < dict_total, ∀ k < dict_size d,
    if d % 2 = 0 then dict_pattern d k < dict_size (d + 1) else dict_last d k % 2 = 0

/-- A function of the certificate reports a test by the value one. -/
theorem passes_iff {P : Prop} {_ : Decidable P} : (if P then 1 else 0) = 1 ↔ P := by simp

/-- The number of a monomial in dictionary `d`, if that is placed at `n`. -/
noncomputable abbrev dictFind (d n : ℕ) := readWord (dict_step d) (2 * n)

/-- The monomial with a given number. -/
noncomputable abbrev dictSpelt (d n : ℕ) := spelt (dict_parent d) (dict_last d) (2 * n)

/-- The monomial that a cursor spells. -/
noncomputable def spell (c : ℕ) : Multiset ℕ :=
  if c = 0 then 0 else (c / 0x100000000) ::ₘ spell (c - 1 - cursor_drop c)

@[simp] theorem spell_zero : spell 0 = 0 := by rw [spell, ite_eq_left rfl]

/-- A cursor starts with its highest variable. -/
theorem le_of_mem_spell (mem : v ∈ spell c) : v ≤ c / 0x100000000 := by
  fun_induction spell c <;> grind

theorem dict_degree_lt : dict_degree d k < 16 := by grind [dict_degree, node_degree]

namespace DictionaryFacts

variable (h : DictionaryFacts) (hd : d < dict_total)
include h hd

theorem size_eq : graph_size (dict_graph d l) = dict_count d (l + 1) := by
  have := (h.counts d hd).2 l
  --> this : l < dict_levels → dict_count d (l + 1) ≤ dict_count d l ∧ graph_size (dict_graph d l) = dict_count d (l + 1)
  grind [dict_graph, dict_count, graph_size]

theorem anti : Antitone (dict_count d) := antitone_nat_of_succ_le fun l => by
  --> ⊢ dict_count d (l + 1) ≤ dict_count d l
  have := (h.counts d hd).2 l
  --> this : l < dict_levels → dict_count d (l + 1) ≤ dict_count d l ∧ graph_size (dict_graph d l) = dict_count d (l + 1)
  grind [dict_count]

theorem sound_eq (ne : graph_step (dict_steps d) k v ≠ 0) : dict_sound d k v = 1 :=
  forall_steps (P := (dict_sound d · · = 1)) ne (h.sound d hd)

/-- The graph of level `l` keeps just the steps that lead to that level. -/
theorem graph_step_eq : graph_step (dict_graph d l) k v =
    if dict_step d k v < dict_count d l then dict_step d k v else 0 := by
  induction l with
  | zero =>
    --> ⊢ graph_step (dict_graph d 0) k v = if dict_step d k v < dict_count d 0 then dict_step d k v else 0
    have := fun ne => ((passes_iff.1 (h.sound_eq (k := k) (v := v) hd ne)).resolve_left ne).1
    --> this : graph_step (dict_steps d) k v ≠ 0 → graph_step (dict_steps d) k v < dict_size d
    grind [dict_step, dict_steps, dict_size]
  | succ l ih =>
    --> ih : graph_step (dict_graph d l) k v = if dict_step d k v < dict_count d l then dict_step d k v else 0
    --> ⊢ graph_step (dict_graph d (l + 1)) k v = if dict_step d k v < dict_count d (l + 1) then dict_step d k v else 0
    have := h.anti hd l.le_succ
    --> this : dict_count d l.succ ≤ dict_count d l
    by_cases lt : l < dict_levels
    --> lt : l < dict_levels
    · have nested (b hb ne) :=
        passes_iff.1 (forall_steps (P := (dict_nested d l · · = 1)) (k := k) (v := v) ne
          (h.nested d hd l lt b hb))
      --> nested : ∀ b < 2, graph_step (dict_graph d (l + b)) k v ≠ 0 → graph_step (dict_graph d (l + 1)) k v = if graph_step (dict_graph d l) k v < dict_count d (l + 1) then graph_step (dict_graph d l) k v else 0
      grind [nested 0 two_pos, nested 1 one_lt_two]
    --> lt : ¬l < dict_levels
    · have := fun ne => (of_graph_step (g := dict_graph d (l + 1)) (k := k) (v := v) ne).1
      --> this : graph_step (dict_graph d (l + 1)) k v ≠ 0 → k < graph_size (dict_graph d (l + 1)) ∧ 2 ≤ v ∧ v < 2 ^ 17
      grind [h.size_eq hd, dict_count]

/-- The data describe an automaton. -/
theorem automaton : IsAutomaton (dict_step d) (dict_count d) (dict_parent d) (dict_last d) := by
  have edge {k v} (ne) := (passes_iff.1 (h.sound_eq (k := k) (v := v) hd ne)).resolve_left ne
  have step {k v} (ne : dict_step d k v ≠ dict_count d 0) :
      graph_step (dict_steps d) k v ≠ 0 ∧ dict_step d k v = graph_step (dict_steps d) k v := by
    clear edge
    grind [dict_step, dict_size]
  have level {k v l} (lt : dict_step d k v < dict_count d l) : k < dict_count d (l + 1) := by
    obtain ⟨ne, eq⟩ := step (lt.trans_le (h.anti hd l.zero_le)).ne
    --> ne : graph_step (dict_steps d) k v ≠ 0;  eq : dict_step d k v = graph_step (dict_steps d) k v
    exact h.size_eq hd ▸
      (of_graph_step (v := v) (by rwa [h.graph_step_eq hd, ite_eq_left lt, eq])).1.1
  refine ⟨h.anti hd, fun k v => le_of_not_gt fun lt => ?_,
    fun k lt ne => (((h.tree d hd).2 k lt).resolve_left ne).1, fun lt => ?_, level, fun lt => ?_⟩
  --> k v : ℕ;  lt : dict_count d 0 < dict_step d k v  ⊢ False
  · exact lt.not_gt ((step lt.ne').2.trans_lt (edge (step lt.ne').1).1)
  --> lt : dict_step d k✝ v✝ < dict_count d 0
  --> ⊢ 2 ≤ v✝ ∧ k✝ < dict_step d k✝ v✝ ∧ (dict_parent d (dict_step d k✝ v✝) = k✝ ∧ dict_last d (dict_step d k✝ v✝) = v✝ ∨ k✝ ≠ 0 ∧ dict_parent d (dict_step d k✝ v✝) = dict_step d (dict_parent d k✝) v✝ ∧ dict_last d (dict_step d k✝ v✝) = dict_last d k✝)
  · obtain ⟨ne, eq⟩ := step lt.ne
    --> ne : graph_step (dict_steps d) k✝ v✝ ≠ 0;  eq : dict_step d k✝ v✝ = graph_step (dict_steps d) k✝ v✝
    exact eq ▸ ⟨(of_graph_step ne).1.2.1, (edge ne).2.imp_right And.left⟩
  --> lt : dict_step d (dict_step d k✝ v✝) w✝ < dict_count d 0
  --> ⊢ dict_step d (dict_step d k✝ w✝) v✝ = dict_step d (dict_step d k✝ v✝) w✝
  · obtain ⟨ne, eq⟩ := step ((level lt).trans_le (h.anti hd zero_le_one)).ne
    --> ne : graph_step (dict_steps d) k✝ v✝ ≠ 0;  eq : dict_step d k✝ v✝ = graph_step (dict_steps d) k✝ v✝
    rw [eq] at lt ⊢
    --> lt : dict_step d (graph_step (dict_steps d) k✝ v✝) w✝ < dict_count d 0
    --> ⊢ dict_step d (dict_step d k✝ w✝) v✝ = dict_step d (graph_step (dict_steps d) k✝ v✝) w✝
    obtain ⟨-, i, hi, rfl⟩ := of_graph_step (step lt.ne).1
    --> i : ℕ;  hi : i < graph_width (dict_steps d) (graph_step (dict_steps d) k✝ v✝)
    --> lt : dict_step d (graph_step (dict_steps d) k✝ v✝) (graph_variable (dict_steps d) (graph_step (dict_steps d) k✝ v✝) i) < dict_count d 0
    --> ⊢ dict_step d (dict_step d k✝ (graph_variable (dict_steps d) (graph_step (dict_steps d) k✝ v✝) i)) v✝ = dict_step d (graph_step (dict_steps d) k✝ v✝) (graph_variable (dict_steps d) (graph_step (dict_steps d) k✝ v✝) i)
    exact (edge ne).2.2.2 i hi

theorem dict (n : ℕ) : IsDictionary (dictFind d n) (dict_count d) := (h.automaton hd).isDictionary _

theorem find_cons : dictFind d n (v ::ₘ μ) = dict_step d (dictFind d n μ) (v - 2 * n) :=
  (h.automaton hd).read_cons

theorem spelt_find (lt : dictFind d n μ < dict_count d l) : dictSpelt d n (dictFind d n μ) = μ :=
  (h.automaton hd).spelt_read ((h.dict hd n).found lt)

theorem find_eq_zero : dictFind d n μ = 0 ↔ μ = 0 :=
  ⟨fun eq => by simpa [eq] using (h.spelt_find hd (eq.trans_lt (h.counts d hd).1)).symm,
    by simp +contextual⟩

/-- A step multiplies a monomial by a variable, or gives zero if its level lacks the product. -/
theorem step_find : graph_step (dict_graph d l) (dictFind d n μ) (v - 2 * n) =
    if dictFind d n (v ::ₘ μ) < dict_count d l then dictFind d n (v ::ₘ μ) else 0 := by
  rw [h.graph_step_eq hd, h.find_cons hd]

theorem step_find_ne_zero : graph_step (dict_graph d l) (dictFind d n μ) (v - 2 * n) ≠ 0 ↔
    dictFind d n (v ::ₘ μ) < dict_count d l := by simp [h.step_find hd, h.find_eq_zero hd]

theorem twin_spelt (t : ℕ) : dict_twin e m d n k = dictFind d (n + t) (dictSpelt e (m + t) k) := by
  fun_induction dict_twin e m d n k <;> rw [dictSpelt, spelt] <;> simp [*, h.find_cons hd]
  --> h✝ : ¬x✝ ≤ dict_parent e x✝
  --> ih1✝ : dict_twin e m d n (dict_parent e x✝) = dictFind d (n + t) (dictSpelt e (m + t) (dict_parent e x✝))
  --> ⊢ dict_step d (dictFind d (n + t) (dictSpelt e (m + t) (dict_parent e x✝))) (dict_last e x✝ + 2 * m - 2 * n) = dict_step d (dictFind d (n + t) (spelt (dict_parent e) (dict_last e) (2 * (m + t)) (dict_parent e x✝))) (dict_last e x✝ + 2 * (m + t) - 2 * (n + t))
  exact congrArg _ (by omega)

/-- A monomial's *twin* is its number in another dictionary. -/
theorem twin_eq (he : e < dict_total) (lt : dictFind d m μ < dict_count d l) :
    dict_twin d m e n (dictFind d m μ) = dictFind e n μ := by
  rw [h.twin_spelt he 0, add_zero, add_zero, h.spelt_find hd lt]

/-- Each of its variables is the last of some monomial, and none exceeds its own last. -/
theorem of_mem_spelt (lt : k < dict_count d 0) (mem : v ∈ dictSpelt d n k) :
    ∃ j < dict_size d, j ≠ 0 ∧ v = dict_last d j + 2 * n ∧ dict_last d j ≤ dict_last d k := by
  induction k, lt using (h.automaton hd).induction with
  --> pos✝ : 0 < dict_count d 0;  mem : v ∈ dictSpelt d n 0
  --> ⊢ ∃ j < dict_size d, j ≠ 0 ∧ v = dict_last d j + 2 * n ∧ dict_last d j ≤ dict_last d 0
  | zero => simp at mem
  | cons k lt ne older ih => ?_
  --> ne : k ≠ 0;  older : dict_parent d k < k
  --> ih : v ∈ dictSpelt d n (dict_parent d k) → ∃ j < dict_size d, j ≠ 0 ∧ v = dict_last d j + 2 * n ∧ dict_last d j ≤ dict_last d (dict_parent d k)
  rw [dictSpelt, (h.automaton hd).spelt_eq lt ne, Multiset.mem_cons] at mem
  --> mem : v = dict_last d k + 2 * n ∨ v ∈ spelt (dict_parent d) (dict_last d) (2 * n) (dict_parent d k)
  refine mem.elim (⟨k, lt, ne, ·, le_rfl⟩) fun mem => (ih mem).imp ?_
  --> mem : v ∈ spelt (dict_parent d) (dict_last d) (2 * n) (dict_parent d k)
  --> ⊢ ∀ (a : ℕ), a < dict_size d ∧ a ≠ 0 ∧ v = dict_last d a + 2 * n ∧ dict_last d a ≤ dict_last d (dict_parent d k) → a < dict_size d ∧ a ≠ 0 ∧ v = dict_last d a + 2 * n ∧ dict_last d a ≤ dict_last d k
  grind [(h.drops d hd).1, (h.drops d hd).2 k lt, dict_cursor, dict_size, spelt_zero]

section Found

variable (lt : dictFind d n μ < dict_count d l)
include lt

/-- A node records its monomial's degree and weight. -/
theorem node_eq : dict_degree d (dictFind d n μ) = μ.card ∧
    (dict_factorial d (dictFind d n μ) : ℝ)⁻¹ = lineWeight μ := by
  have power (v k) : dict_power d v k = (dictSpelt d n k).count (v + 2 * n) := by
    fun_induction dict_power d v k <;> rw [dictSpelt, spelt] <;>
      simp [*, Multiset.count_cons, eq_comm (a := v)]
  nth_rw 2 4 [← h.spelt_find hd lt]
  --> ⊢ dict_degree d (dictFind d n μ) = (dictSpelt d n (dictFind d n μ)).card ∧ … = lineWeight (dictSpelt d n (dictFind d n μ))
  replace lt := (h.dict hd n).found lt
  --> lt : dictFind d n μ < dict_count d 0
  generalize dictFind d n μ = k at lt
  --> k : ℕ;  lt : k < dict_count d 0
  --> ⊢ dict_degree d k = (dictSpelt d n k).card ∧ (↑(dict_factorial d k))⁻¹ = lineWeight (dictSpelt d n k)
  induction k, lt using (h.automaton hd).induction with
  --> pos✝ : 0 < dict_count d 0
  --> ⊢ dict_degree d 0 = (dictSpelt d n 0).card ∧ (↑(dict_factorial d 0))⁻¹ = lineWeight (dictSpelt d n 0)
  | zero => simp [dict_degree, dict_factorial, (h.tree d hd).1, node_degree, node_factorial]
  | cons k lt ne _ ih => ?_
  --> ne : k ≠ 0;  older✝ : dict_parent d k < k
  --> ih : dict_degree d (dict_parent d k) = (dictSpelt d n (dict_parent d k)).card ∧ (↑(dict_factorial d (dict_parent d k)))⁻¹ = lineWeight (dictSpelt d n (dict_parent d k))
  simp [((h.tree d hd).2 k lt).resolve_left ne, power, (h.automaton hd).spelt_eq lt ne, ih,
    lineWeight_cons, inv_mul_eq_div]

theorem factorial_pos : 0 < dict_factorial d (dictFind d n μ) := by
  simpa [← (h.node_eq hd lt).2] using lineWeight_pos μ

/-- A monomial's cursor spells it. -/
theorem spell_cursor (le : n ≤ 2 ^ 20) : spell (dict_cursor d n (dictFind d n μ)) = μ := by
  nth_rw 2 [← h.spelt_find hd lt]
  --> ⊢ spell (dict_cursor d n (dictFind d n μ)) = dictSpelt d n (dictFind d n μ)
  replace lt := (h.dict hd n).found lt
  --> lt : dictFind d n μ < dict_count d 0
  generalize dictFind d n μ = k at lt
  --> k : ℕ;  lt : k < dict_count d 0  ⊢ spell (dict_cursor d n k) = dictSpelt d n k
  induction k, lt using (h.automaton hd).induction with
  --> pos✝ : 0 < dict_count d 0  ⊢ spell (dict_cursor d n 0) = dictSpelt d n 0
  | zero => simp [dict_cursor]
  | cons k lt ne _ ih => ?_
  --> ne : k ≠ 0;  older✝ : dict_parent d k < k
  --> ih : spell (dict_cursor d n (dict_parent d k)) = dictSpelt d n (dict_parent d k)
  obtain ⟨fits, drop⟩ := (h.drops d hd).imp_right (· k lt)
  --> fits : dict_chain d + dict_size d ≤ 4294967296
  --> drop : dict_cursor d 1048576 k - 1 - chain_drop (dict_chain d + k) = dict_cursor d 1048576 (dict_parent d k)
  rw [dict_size] at fits
  --> fits : dict_chain d + dict_count d 0 ≤ 4294967296
  rw [dictSpelt, (h.automaton hd).spelt_eq lt ne, ← dictSpelt, ← ih, spell, cursor_drop,
    ite_eq_right (by grind [dict_cursor]),
    show dict_cursor d n k % _ = dict_chain d + k by grind [dict_cursor]]
  --> ⊢ dict_cursor d n k / 4294967296 ::ₘ spell (dict_cursor d n k - 1 - chain_drop (dict_chain d + k)) = (dict_last d k + 2 * n) ::ₘ spell (dict_cursor d n (dict_parent d k))
  refine congrArg₂ _ ?_ (congrArg _ ?_) <;> grind [dict_cursor]

theorem of_mem (mem : v ∈ μ) : ∃ j < dict_size d, j ≠ 0 ∧ v = dict_last d j + 2 * n ∧
    dict_last d j ≤ dict_last d (dictFind d n μ) :=
  h.of_mem_spelt hd ((h.dict hd n).found lt) ((h.spelt_find hd lt).symm ▸ mem)

/-- A monomial is its highest variable times its parent. -/
theorem exists_cons (ne : μ ≠ 0) :
    letI k := dictFind d n μ
    ∃ ν, μ = (dict_last d k + 2 * n) ::ₘ ν ∧ dict_parent d k = dictFind d n ν ∧
      dictFind d n ν < dict_count d 0 ∧ 2 ≤ dict_last d k ∧ μ.sup = dict_last d k + 2 * n := by
  have found := (h.dict hd n).found lt
  --> found : dictFind d n μ < dict_count d 0
  rw [← (h.find_eq_zero (n := n) hd).ne] at ne
  --> ne : dictFind d n μ ≠ 0
  obtain ⟨older, letter⟩ := (h.automaton hd).parent_lt found ne
  --> older : dict_parent d (dictFind d n μ) < dictFind d n μ;  letter : 2 ≤ dict_last d (dictFind d n μ)
  have eq := (h.spelt_find hd lt).symm.trans ((h.automaton hd).spelt_eq found ne)
  --> eq : μ = (dict_last d (dictFind d n μ) + 2 * n) ::ₘ spelt (dict_parent d) (dict_last d) (2 * n) (dict_parent d (dictFind d n μ))
  have parent := (h.automaton hd).read_spelt (t := 2 * n) (older.trans found)
  --> parent : readWord (dict_step d) (2 * n) (spelt (dict_parent d) (dict_last d) (2 * n) (dict_parent d (dictFind d n μ))) = dict_parent d (dictFind d n μ)
  refine ⟨_, eq, parent.symm, parent.trans_lt (older.trans found), letter,
    (Multiset.sup_le.2 fun v mem => ?_).antisymm
      (Multiset.le_sup (Multiset.mem_of_le eq.ge (by simp)))⟩
  --> v : ℕ;  mem : v ∈ μ  ⊢ v ≤ dict_last d (dictFind d n μ) + 2 * n
  obtain ⟨j, _⟩ := h.of_mem hd lt mem
  --> j : ℕ
  --> h✝ : j < dict_size d ∧ j ≠ 0 ∧ v = dict_last d j + 2 * n ∧ dict_last d j ≤ dict_last d (dictFind d n μ)
  omega

theorem last_eq : dict_last d (dictFind d n μ) = μ.sup - 2 * n ∧ (μ ≠ 0 → 2 * n < μ.sup) := by
  obtain rfl | ne := eq_or_ne μ 0
  --> lt : dictFind d n 0 < dict_count d l
  --> ⊢ dict_last d (dictFind d n 0) = Multiset.sup 0 - 2 * n ∧ (0 ≠ 0 → 2 * n < Multiset.sup 0)
  · simp [dict_last, (h.tree d hd).1, node_last]
  --> ne : μ ≠ 0
  obtain ⟨-, -, -, -, _⟩ := h.exists_cons hd lt ne
  --> right✝ : 2 ≤ dict_last d (dictFind d n μ) ∧ μ.sup = dict_last d (dictFind d n μ) + 2 * n
  exact ⟨by omega, fun _ => by omega⟩

/-- The patterns of an even dictionary's monomials are in the next dictionary. -/
theorem pattern_eq (even : d % 2 = 0) :
    dict_pattern d (dictFind d n μ) = dictFind (d + 1) n (μ.map pairs.slot) := by
  have coarse : d + 1 < dict_total := by grind [h.patterns.1]
  nth_rw 2 [← h.spelt_find hd lt]
  --> ⊢ dict_pattern d (dictFind d n μ) = dictFind (d + 1) n (Multiset.map pairs.slot (dictSpelt d n (dictFind d n μ)))
  generalize dictFind d n μ = k
  --> k : ℕ  ⊢ dict_pattern d k = dictFind (d + 1) n (Multiset.map pairs.slot (dictSpelt d n k))
  fun_induction dict_pattern d k <;> rw [dictSpelt, spelt] <;> simp [*, h.find_cons coarse]
  --> h✝ : ¬x✝ ≤ dict_parent d x✝
  --> ih1✝ : dict_pattern d (dict_parent d x✝) = dictFind (d + 1) n (Multiset.map pairs.slot (dictSpelt d n (dict_parent d x✝)))
  --> ⊢ dict_step (d + 1) (dictFind (d + 1) n (Multiset.map (fun x => 2 * (x / 2)) (dictSpelt d n (dict_parent d x✝)))) (2 * (dict_last d x✝ / 2)) = dict_step (d + 1) (dictFind (d + 1) n (Multiset.map (fun x => 2 * (x / 2)) (spelt (dict_parent d) (dict_last d) (2 * n) (dict_parent d x✝)))) (2 * ((dict_last d x✝ + 2 * n) / 2) - 2 * n)
  exact congrArg _ (by omega)

theorem pattern_lt (even : d % 2 = 0) :
    dictFind (d + 1) n (μ.map pairs.slot) < dict_size (d + 1) := by
  simpa only [even, ite_true, h.pattern_eq hd lt] using h.patterns.2 d hd _ ((h.dict hd n).found lt)

end Found

end DictionaryFacts

end Jellium.Flow

end Flow.DictionaryFacts

section Flow.FlowFacts

/-! # The flow and its push from their certificate

We label the variables of the noise with numbers, in such a way that near the origin a translation
adds a constant. Then one dictionary serves all nearby sites. The state is the sum of the images of
a seed, so it is exactly symmetric.

The origin's `ξ` has the slot `slot_mark`. Dictionary 2 keeps the lead `ζ² / 2` apart from the
other by writing its `ζ` in the distant slot 1. -/

open Numerics Finset MvPolynomial Jellium.Crystal

namespace Jellium.Flow

variable {d g k l n : ℕ} {i j : Site lattice_dim} {c : Fin lattice_dim} {v : Var lattice_dim}
  {μ ν : Multiset (Var lattice_dim)}

/-- The assertions about the flow. -/
structure FlowFacts : Prop extends SymmetryFacts, DictionaryFacts where
  sizes : lattice_dim = 2 ∧ 0 < site_origin ∧ site_count < 0x8000 ∧ 7 < dict_total
  extent : 0 < flow_noise ∧ 0 ≤ flow_radius ∧ 3 * flow_radius < site_reach
  degree : dict_count 0 (flow_degree + 1) = 0
  nearby : ∀ d < dict_total, ∀ k < dict_size d,
    d / 2 = 1 ∨ k = 0 ∨ slot_near (if d / 4 = 1 then 2 else 1) (dict_last d k / 2) ≠ 0
  uses : ∀ j < dict_size 6, ∀ c < lattice_dim, seed_uses (dict_pattern 6 j) ≠ 0 ∨ seed_jet c j = 0
  pushes : ∀ b < 2, graph_size (push_graph b) = dict_size (4 + b) ∧ ∀ k < graph_size (push_graph b),
    ∀ i < graph_width (push_graph b) k, push_spelt b k (graph_variable (push_graph b) k i) = 1
  gaps : ∀ k < dict_size 6, ∑ c ∈ range lattice_dim, |seed_jet c k| = 0 ∨ ∀ g < turn_total,
    (if seed_top g k = 0 then seed_gaps g 0 site_origin 0 k
      else seed_gaps g 4 (seed_top g k) 0 k) = 0
  leads : slot_near 2 1 = 0 ∧ ∀ c < 2, dict_step 2 (dict_step 2 0 (2 + c)) (2 + c) < dict_size 2 ∧
    ∀ k < dict_size 0, dict_step 2 (dict_twin 0 0 2 0 k) (2 * slot_mark + c) < dict_size 2

/-! ## Labels -/

/-- The slot in a dictionary of a site's `ζ`, or of its `ξ`. -/
noncomputable def slotNumber (i : Site lattice_dim) (b : Bool) : ℕ :=
  siteNumber i + if b then site_count else 0

/-- A variable's number there. -/
noncomputable def letter (v : Var lattice_dim) : ℕ := 2 * slotNumber v.1 v.2.1 + v.2.2

/-- Any numbering of all slots that agrees with a dictionary at the origin. -/
noncomputable def slotLabel : Site lattice_dim × Bool → ℕ := Classical.epsilon fun e =>
  e.Bijective ∧ ∀ i b, IsNumbered i → e (i, b) = slotNumber i b + site_origin

/-- The corresponding numbering of all variables. -/
noncomputable def label (v : Var lattice_dim) : ℕ := 2 * slotLabel (v.1, v.2.1) + v.2.2

/-- The site of a label. -/
noncomputable def siteOf (v : ℕ) : Site lattice_dim := (slotLabel.invFun (v / 2)).1

theorem siteOf_pattern (μ : Multiset ℕ) : (μ.map pairs.slot).map siteOf = μ.map siteOf := by
  unfold siteOf
  --> ⊢ Multiset.map (fun v => (Function.invFun slotLabel (v / 2)).1) (Multiset.map pairs.slot μ) = Multiset.map (fun v => (Function.invFun slotLabel (v / 2)).1) μ
  simp

/-- The number of a monomial of the noise in dictionary `d`, if that is placed at `n`. -/
noncomputable abbrev varFind (d n : ℕ) (μ : Multiset (Var lattice_dim)) :=
  dictFind d n (μ.map label)

@[simp] theorem varFind_zero : varFind d n 0 = 0 := readWord_zero ..

/-- The site is within so many times the flow's radius. -/
def Near (n : ℕ) (i : Site lattice_dim) : Prop := ‖sitePos crystal i‖ ≤ n * flow_radius

theorem near_zero : Near 0 0 := by simp [Near]

theorem Near.neg (h : Near n i) : Near n (-i) := by simpa [Near] using h

theorem Near.add (hi : Near k i) (hj : Near l j) : Near (k + l) (i + j) := by
  simpa [Near, add_mul] using norm_add_le_of_le hi hj

/-- A dictionary that is placed at `n` is centred on site `i`, and stays among the numbered. -/
structure Fits (n : ℕ) (i : Site lattice_dim) : Prop where
  number : siteNumber i = n
  inside : ‖sitePos crystal i‖ + flow_radius < site_reach

/-- Number `k` of dictionary `d` stands for a monomial near its centre. -/
inductive Names (d : ℕ) : ℕ → Multiset (Var lattice_dim) → Prop
  | zero : Names d 0 0
  | cons {k v μ : _} (lt : k < dict_count d 0) (older : dict_parent d k < k)
    (last : dict_last d k = letter v) (near : Near 1 v.1 ∧ (v.2.1 → d / 4 = 1))
    (rest : Names d (dict_parent d k) μ) : Names d k (v ::ₘ μ)

theorem Names.near (h : Names d k μ) : ∀ v ∈ μ, Near 1 v.1 ∧ (v.2.1 → d / 4 = 1) := by
  induction h <;> grind

theorem moved_cons : moved i (v ::ₘ μ) = (i + v.1, v.2) ::ₘ moved i μ := Multiset.map_cons ..

theorem mem_moved (mem : v ∈ μ) : (v.1 - i, v.2) ∈ moved (-i) μ :=
  neg_add_eq_sub i v.1 ▸ Multiset.mem_map_of_mem _ mem

/-! ## The state -/

/-- The seed. -/
noncomputable def seedPoly (c : Fin lattice_dim) : Poly lattice_dim := ofJets fun μ =>
  if varFind 6 site_origin μ < dict_count 6 0 then seed_jet c (varFind 6 site_origin μ) else 0

open Classical in
/-- The terms of the state whose degree, and degree in `ξ`, satisfy a condition. -/
noncomputable def statePart (P : ℕ → ℕ → Prop) (c : Fin lattice_dim) : Poly lattice_dim :=
  scaleJets (fun μ => if P μ.card (noiseSites μ).card then 1 else 0) (symmetrised seedPoly c)

/-- The origin's displacement, without its `ξ`. -/
noncomputable abbrev flowPoly := statePart fun _ k => k = 0

/-- The velocity of the origin's `ζ`. -/
noncomputable abbrev pushPoly := statePart fun _ k => k ≠ 0

theorem jet_statePart (P : ℕ → ℕ → Prop) [DecidableRel P] : jet μ (statePart P c) =
    if P μ.card (noiseSites μ).card then jet μ (symmetrised seedPoly c) else 0 := by
  simp [statePart]

/-- The number of a term of the push, or for `b = 1` of its pattern, if that is placed at `n`. -/
noncomputable def pushTerm (b n : ℕ) (μ : Multiset ℕ) (w : ℕ) : ℕ :=
  graph_step (push_graph b) (dictFind (4 + b) n μ) (w - 2 * n)

theorem lt_of_flow_jet {a : ℕ} (ne : flow_jet a k ≠ 0) : k < dict_count 0 0 :=
  (ite_ne_right_iff.1 ne).1

namespace FlowFacts

variable (h : FlowFacts)
include h

theorem lt_total (d : ℕ) (le : d ≤ 7 := by omega) : d < dict_total := le.trans_lt h.sizes.2.2.2

theorem origin_le : site_origin ≤ 2 ^ 20 := by grind [site_origin, h.sizes]

theorem axis_lt (c : Fin lattice_dim) : c.1 < 2 := c.2.trans_eq h.sizes.1

theorem near_mono (near : Near k i) (le : k ≤ n := by omega) : Near n i :=
  near.trans (mul_le_mul_of_nonneg_right (mod_cast le) h.extent.2.1)

theorem norm_lt (near : Near k i) (le : k ≤ 3 := by omega) : ‖sitePos crystal i‖ < site_reach :=
  (h.near_mono near le).trans_lt (mod_cast h.extent.2.2)

theorem numbered (near : Near k i) (le : k ≤ 3 := by omega) : IsNumbered i :=
  h.isNumbered (h.norm_lt near)

theorem near_turn (hg : g < turn_total) (near : Near k i) : Near k (turnSite g i) :=
  ((h.isTurn hg).norm_eq i).trans_le near

theorem fits (near : Near k i) (le : k ≤ 2 := by omega) : Fits (siteNumber i) i :=
  ⟨rfl, by grind [Near, h.near_mono near le, h.extent]⟩

theorem fits_origin : Fits site_origin 0 := site_origin_eq ▸ h.fits near_zero

/-- There is such a numbering, since only finitely many of its values are prescribed. -/
theorem slotLabel_spec : slotLabel.Bijective ∧ ∀ i b, IsNumbered i →
    slotLabel (i, b) = slotNumber i b + site_origin := by
  have : NeZero lattice_dim := ⟨by simp [h.sizes.1]⟩
  let s : Set (Site lattice_dim × Bool) := ↑(box lattice_dim site_box ×ˢ (univ : Finset Bool))
  have mem {x} : x ∈ s ↔ IsNumbered x.1 := by simp [s, IsNumbered, -Fintype.univ_bool]
  have inj : s.InjOn fun x => slotNumber x.1 x.2 + site_origin := fun x hx y hy => by
    --> x : Site lattice_dim × Bool;  hx : x ∈ s;  y : Site lattice_dim × Bool;  hy : y ∈ s
    --> ⊢ (fun x => slotNumber x.1 x.2 + site_origin) x = (fun x => slotNumber x.1 x.2 + site_origin) y → x = y
    rw [mem] at hx hy
    --> hx : IsNumbered x.1;  hy : IsNumbered y.1
    grind [hx.lt, hy.lt, hx.number_inj hy, slotNumber]
  obtain ⟨e, he⟩ := Cardinal.extend_function_of_lt ⟨_, inj.injective⟩
    ((finite_toSet _).lt_aleph0.trans_le (Cardinal.aleph0_le_mk _)) inferInstance
  --> e : Site lattice_dim × Bool ≃ ℕ
  --> he : ∀ (x : ↑s), e ↑x = { toFun := s.domRestrict fun x => slotNumber x.1 x.2 + site_origin, inj' := ⋯ } x
  exact Classical.epsilon_spec (p := fun e : _ → ℕ => e.Bijective ∧ ∀ i b, _ → e (i, b) = _)
    ⟨e, e.bijective, fun i b num => he ⟨(i, b), mem.2 num⟩⟩

theorem label_div : label v / 2 = slotLabel (v.1, v.2.1) ∧ label v % 2 = v.2.2 := by
  grind [label, h.axis_lt v.2.2]

theorem siteOf_label : siteOf (label v) = v.1 := by
  rw [siteOf, h.label_div.1, Function.leftInverse_invFun h.slotLabel_spec.1.1]

theorem letter_div : letter v / 2 = slotNumber v.1 v.2.1 ∧ letter v % 2 = v.2.2 := by
  grind [letter, h.axis_lt v.2.2]

theorem label_bijective : label.Bijective := by
  refine ⟨fun v w eq => ?_, fun n => ?_⟩
  --> v w : Var lattice_dim;  eq : label v = label w  ⊢ v = w
  · have slot := congr($eq / 2)
    --> slot : label v / 2 = label w / 2
    have axis := congr($eq % 2)
    --> axis : label v % 2 = label w % 2
    simp only [h.label_div, h.slotLabel_spec.1.1.eq_iff] at slot axis
    --> slot : (v.1, v.2.1) = (w.1, w.2.1);  axis : ↑v.2.2 = ↑w.2.2
    grind
  --> n : ℕ  ⊢ ∃ a, label a = n
  · obtain ⟨x, eq⟩ := h.slotLabel_spec.1.2 (n / 2)
    --> x : Site lattice_dim × Bool;  eq : slotLabel x = n / 2
    exact ⟨(x.1, x.2, ⟨n % 2, by grind [h.sizes.1]⟩), by simp [label, eq, Nat.div_add_mod]⟩

theorem label_eq (num : IsNumbered v.1) : label v = letter v + 2 * site_origin := by
  grind [label, letter, h.slotLabel_spec.2 _ v.2.1 num]

theorem numbered_add (fits : Fits n i) (near : Near 1 j) : IsNumbered (i + j) :=
  h.isNumbered (by grind [Near, fits.inside, norm_add_le (sitePos crystal i) (sitePos crystal j)])

/-- Within reach, a translation adds a constant to the labels. -/
theorem label_add (fits : Fits n i) (near : Near 1 v.1) :
    label (i + v.1, v.2) = letter v + 2 * n := by
  have sum := h.numbered_add fits near
  --> sum : IsNumbered (i + v.1)
  have :=
    siteNumber_add (add_zero i ▸ h.numbered_add fits (h.near_mono near_zero)) (h.numbered near) sum
  --> this : siteNumber (i + v.1) + site_origin = siteNumber i + siteNumber v.1
  grind [h.label_eq (v := (i + v.1, v.2)) sum, letter, slotNumber, fits.number]

/-- The labels of `ξ` exceed those of `ζ`. -/
theorem label_slot (num : IsNumbered v.1) : (slot_mark ≤ label v / 2 ↔ v.2.1) ∧
    label v / 2 = siteNumber v.1 + if v.2.1 then slot_mark else site_origin := by
  grind [h.label_eq num, letter, slotNumber, slot_mark, num.lt, h.axis_lt v.2.2]

/-- A number that passes the checker's test belongs to a nearby variable. -/
theorem exists_letter (ne : slot_near k (n / 2) ≠ 0) (le : k ≤ 2) :
    ∃ v, n = letter v ∧ Near 1 v.1 ∧ (v.2.1 → k = 2) := by
  obtain ⟨lt, near⟩ := ite_ne_right_iff.1 ne
  --> lt : n / 2 < k * site_count;  near : site_near (n / 2 % site_count) ≠ 0
  have kind : n / 2 / site_count < k := Nat.div_lt_of_lt_mul (mul_comm k _ ▸ lt)
  refine ⟨(numberedSite (n / 2 % site_count), n / 2 / site_count = 1,
    ⟨n % 2, by grind [h.sizes.1]⟩), ?_,
    by simpa [site_near, site_distance_eq, Near] using near, by grind⟩
  --> ⊢ n = letter (numberedSite (n / 2 % site_count), decide (n / 2 / site_count = 1), ⟨n % 2, ⋯⟩)
  have := Nat.div_add_mod (n / 2) site_count
  --> this : site_count * (n / 2 / site_count) + n / 2 % site_count = n / 2
  rw [letter, slotNumber, siteNumber_numberedSite (Nat.mod_lt _ IsNumbered.zero.lt.pos)]
  --> ⊢ n = 2 * (n / 2 % site_count + if ….2.1 = true then site_count else 0) + ↑(numberedSite (n / 2 % site_count), decide (n / 2 / site_count = 1), ⟨n % 2, ⋯⟩).2.2
  generalize n / 2 / site_count = q at *
  --> q : ℕ;  kind : q < k;  this : site_count * q + n / 2 % site_count = n / 2
  --> ⊢ n = 2 * (n / 2 % site_count + if (numberedSite (n / 2 % site_count), decide (q = 1), ⟨n % 2, ⋯⟩).2.1 = true then site_count else 0) + ↑(numberedSite (n / 2 % site_count), decide (q = 1), ⟨n % 2, ⋯⟩).2.2
  obtain rfl | rfl : q = 0 ∨ q = 1 := by omega
  --> ⊢ n = 2 * (n / 2 % site_count + if (numberedSite (n / 2 % site_count), decide (0 = 1), ⟨n % 2, ⋯⟩).2.1 = true then site_count else 0) + ↑(numberedSite (n / 2 % site_count), decide (0 = 1), ⟨n % 2, ⋯⟩).2.2
  all_goals grind

/-! ## Dictionaries on the lattice -/

section Dictionary

variable (hd : d < dict_total)
include hd

theorem varDict (n : ℕ) : IsDictionary (varFind d n) (dict_count d) :=
  (h.dict hd n).comp h.label_bijective

theorem varFind_cons : varFind d n (v ::ₘ μ) = dict_step d (varFind d n μ) (label v - 2 * n) := by
  rw [varFind, Multiset.map_cons, h.find_cons hd]

/-- If we move a dictionary and one of its monomials together, the number stays the same. -/
theorem find_names (fits : Fits n i) (names : Names d k μ) : varFind d n (moved i μ) = k := by
  induction names with
  --> ⊢ varFind d n (moved i 0) = 0
  | zero => exact varFind_zero
  | cons lt older last near _ ih =>
    --> v✝ : Var lattice_dim;  lt : k✝ < dict_count d 0;  older : dict_parent d k✝ < k✝
    --> last : dict_last d k✝ = letter v✝;  near : Near 1 v✝.1 ∧ (v✝.2.1 = true → d / 4 = 1)
    --> rest✝ : Names d (dict_parent d k✝) μ✝;  ih : varFind d n (moved i μ✝) = dict_parent d k✝
    --> ⊢ varFind d n (moved i (v✝ ::ₘ μ✝)) = k✝
    rw [moved_cons, h.varFind_cons hd, ih, h.label_add fits near.1, Nat.add_sub_cancel, ← last,
      (h.automaton hd).tree _ lt older.ne_bot]

/-- Only the dictionaries of the leads have a distant slot. -/
theorem names_find (fits : Fits n i) (lt : varFind d n μ < dict_count d l)
    (near : d / 2 ≠ 1 := by omega) : Names d (varFind d n μ) (moved (-i) μ) := by
  have named (k) (lt : k < dict_count d 0) : ∃ ν, Names d k ν := by
    induction k, lt using (h.automaton hd).induction with
    --> lt : varFind d n μ < dict_count d l;  pos✝ : 0 < dict_count d 0  ⊢ ∃ ν, Names d 0 ν
    | zero => exact ⟨0, .zero⟩
    | cons k lt ne older ih =>
      --> ne : k ≠ 0;  older : dict_parent d k < k;  ih : ∃ ν, Names d (dict_parent d k) ν
      obtain ⟨v, last, _⟩ := h.exists_letter
        (((h.nearby d hd k lt).resolve_left near).resolve_left ne) (by grind)
      --> v : Var lattice_dim;  last : dict_last d k = letter v
      --> right✝ : Near 1 v.1 ∧ (v.2.1 = true → (if d / 4 = 1 then 2 else 1) = 2)
      exact ih.elim fun _ rest => ⟨_, .cons lt older last (by grind) rest⟩
  replace lt := (h.varDict hd n).found lt
  --> lt : varFind d n μ < dict_count d 0
  obtain ⟨ν, names⟩ := named _ lt
  --> ν : Multiset (Var lattice_dim);  names : Names d (varFind d n μ) ν
  nth_rw 2 [← (h.varDict hd n).inj lt (h.find_names hd fits names)]
  --> ⊢ Names d (varFind d n μ) (moved (-i) (moved i ν))
  simpa

/-- To place a dictionary at a site is to move the monomial from there to the origin. -/
theorem varFind_moved (fits : Fits n i) (near : d / 2 ≠ 1 := by omega) :
    varFind d site_origin (moved (-i) μ) = varFind d n μ := by
  obtain lt | out := ((h.automaton hd).read_le : varFind d n μ ≤ _).lt_or_eq
  --> lt : readWord (dict_step d) (2 * n) (Multiset.map label μ) < dict_count d 0
  · simpa using h.find_names hd h.fits_origin (h.names_find hd fits lt)
  --> out : readWord (dict_step d) (2 * n) (Multiset.map label μ) = dict_count d 0
  obtain lt | eq := ((h.automaton hd).read_le : varFind d site_origin (moved (-i) μ) ≤ _).lt_or_eq
  --> lt : readWord (dict_step d) (2 * site_origin) (Multiset.map label (moved (-i) μ)) < dict_count d 0
  · simpa using (h.find_names hd fits (h.names_find hd h.fits_origin lt)).symm
  --> eq : readWord (dict_step d) (2 * site_origin) (Multiset.map label (moved (-i) μ)) = dict_count d 0
  · exact eq.trans out.symm

end Dictionary

/-! ## The images of the seed -/

theorem jet_seedPoly : jet μ (seedPoly c) =
    if varFind 6 site_origin μ < dict_count 6 0 then seed_jet c (varFind 6 site_origin μ) else 0 :=
  (h.varDict (h.lt_total 6) _).jet_ofJets (fun _ ne => (ite_ne_right_iff.1 ne).1) μ

/-- How a symmetry acts on the labels. -/
theorem label_turn (hg : g < turn_total) (near : Near 2 i) (b c) :
    label (turnSite g i, b, c) = 2 * (turn_slot g (slotNumber i b) + site_origin) + c := by
  have lt := (h.numbered near).lt
  --> lt : siteNumber i < site_count
  rw [label, h.slotLabel_spec.2 _ _ (h.numbered (h.near_turn hg near))]
  --> ⊢ 2 * (slotNumber ((turnSite g) i) ((turnSite g) i, b, c).2.1 + site_origin) + ↑((turnSite g) i, b, c).2.2 = …
  cases b <;> simp [turn_slot, slotNumber, Nat.mod_eq_of_lt lt, Nat.div_eq_of_lt lt, lt.pos,
    h.turn_site_eq hg (h.norm_lt near)]

/-- The certificate turns a jet of the seed, one variable at a time. -/
theorem seed_turned_eq (hg : g < turn_total) (names : Names d k μ) (head : Near 1 j)
    (lt : varFind 6 site_origin ν < dict_count 6 0) :
    seed_turned g d (siteNumber j) c (varFind 6 site_origin ν) k = jet (moved (-j) μ)
      (turnBack (turnSite g) (turnMatrix g) (derivs ν (∑ l, turnMatrix g l c • seedPoly l))) := by
  induction names generalizing ν with
  | zero =>
    --> ⊢ seed_turned g d (siteNumber j) (↑c) (varFind 6 site_origin ν) 0 = (jet (moved (-j) 0)) …
    rw [seed_turned, moved, Multiset.map_zero, jet_zero, (h.isTurn hg).mean_turnBack, ← jet_apply]
    simp [sum_range, h.jet_seedPoly, lt, turnMatrix, turn_matrix]
  | @cons k v μ _ older last near _ ih =>
    --> v : Var lattice_dim;  lt✝ : k < dict_count d 0;  older : dict_parent d k < k
    --> last : dict_last d k = letter v;  near : Near 1 v.1 ∧ (v.2.1 = true → d / 4 = 1)
    --> rest✝ : Names d (dict_parent d k) μ
    --> ih : ∀ {ν : Multiset (Var lattice_dim)}, varFind 6 site_origin ν < dict_count 6 0 → seed_turned g d (siteNumber j) (↑c) (varFind 6 site_origin ν) (dict_parent d k) = (jet (moved (-j) μ)) (turnBack (turnSite g) (turnMatrix g) ((derivs ν) (∑ l, turnMatrix g l c • seedPoly l)))
    --> ⊢ … = (jet (moved (-j) (v ::ₘ μ))) …
    have apart := head.neg.add near.1
    --> apart : Near (1 + 1) (-j + v.1)
    have slot : slotNumber v.1 v.2.1 + site_origin - siteNumber j =
        slotNumber (-j + v.1) v.2.1 := by
      have := siteNumber_add (h.numbered head) (h.numbered apart) (by simpa using h.numbered near.1)
      --> this : siteNumber (j + (-j + v.1)) + site_origin = siteNumber j + siteNumber (-j + v.1)
      grind [slotNumber, add_neg_cancel_left]
    rw [seed_turned, moved_cons, jet_cons, (h.isTurn hg).pderiv_turnBack, map_sum, sum_range]
    refine sum_congr rfl fun l _ => ?_
    --> l : Fin lattice_dim;  x✝ : l ∈ univ  ⊢ (long)
    have step := h.varFind_cons (h.lt_total 6) (n := site_origin) (μ := ν)
      (v := (turnSite g (-j + v.1), v.2.1, l))
    --> step : varFind 6 site_origin (((turnSite g) (-j + v.1), v.2.1, l) ::ₘ ν) = dict_step 6 (varFind 6 site_origin ν) (label ((turnSite g) (-j + v.1), v.2.1, l) - 2 * site_origin)
    --> ⊢ (long)
    rw [h.label_turn hg apart, mul_add, add_right_comm, Nat.add_sub_cancel] at step
    --> step : … = dict_step 6 (varFind 6 site_origin ν) (2 * turn_slot g (slotNumber (-j + v.1) v.2.1) + ↑l)
    --> ⊢ (long)
    simp only [older.pos.ne', ite_false, last, h.letter_div, slot, ← step, older, and_true,
      map_smul, pderiv_derivs]
    refine ite_eq_iff'.2 ⟨fun zero => (mul_eq_zero_of_left zero _).symm,
      fun _ => ite_mul_eq (fun ne => by_contra fun out => ?_) ih⟩
    --> x✝ : ¬turn_matrix g ↑l ↑v.2.2 = 0
    --> ne : (jet (moved (-j) μ)) (turnBack (turnSite g) (turnMatrix g) ((derivs (((turnSite g) (-j + v.1), v.2.1, l) ::ₘ ν)) (∑ l, turnMatrix g l c • seedPoly l))) ≠ 0
    --> out : ¬varFind 6 site_origin (((turnSite g) (-j + v.1), v.2.1, l) ::ₘ ν) < dict_size 6  ⊢ False
    obtain ⟨ρ, ne, -⟩ := (h.isTurn hg).exists_of_turnBack ne
    --> ρ : Multiset (Var lattice_dim)
    --> ne : (jet ρ) ((derivs (((turnSite g) (-j + v.1), v.2.1, l) ::ₘ ν)) (∑ l, turnMatrix g l c • seedPoly l)) ≠ 0
    replace out := mt ((h.varDict (h.lt_total 6) _).left (ν := ρ) (n := dict_count 6 0)) out
    --> out : ¬varFind 6 site_origin (((turnSite g) (-j + v.1), v.2.1, l) ::ₘ ν + ρ) < dict_count 6 0
    simp only [jet_derivs, map_sum, map_smul, h.jet_seedPoly, out] at ne
    --> ne : (∑ x, turnMatrix g x c • if False then seed_jet (↑x) (varFind 6 site_origin (((turnSite g) (-j + v.1), v.2.1, l) ::ₘ ν + ρ)) else 0) ≠ 0
    simp at ne

/-- It may skip an image whose pattern the seed doesn't use. -/
theorem seed_turned_eq_zero {ρ} (lt : dictFind 6 0 ρ < dict_count 6 0)
    (unused : seed_meets g d n (dictFind 7 0 (ρ.map pairs.slot)) k = 0) :
    seed_turned g d n c (dictFind 6 0 ρ) k = 0 := by
  induction k using Nat.strong_induction_on generalizing ρ with | _ k ih => ?_
  --> ih : ∀ m < k, ∀ {ρ : Multiset ℕ}, dictFind 6 0 ρ < dict_count 6 0 → seed_meets g d n (dictFind 7 0 (Multiset.map pairs.slot ρ)) m = 0 → seed_turned g d n (↑c) (dictFind 6 0 ρ) m = 0
  rw [seed_meets] at unused
  --> unused : (if k ≤ dict_parent d k then seed_uses … else seed_meets g d n (dict_step 7 (dictFind 7 0 (Multiset.map pairs.slot ρ)) (2 * turn_slot g (dict_last d k / 2 + site_origin - n))) (dict_parent d k)) = 0
  rw [seed_turned]
  --> ⊢ (∑ l ∈ range lattice_dim, if k = 0 then turn_matrix g l ↑c * seed_jet l (dictFind 6 0 ρ) else if turn_matrix g l (dict_last d k % 2) = 0 then 0 else (fun l i => if i < dict_size 6 ∧ dict_parent d k < k then turn_matrix g l (dict_last d k % 2) * seed_turned g d n (↑c) i (dict_parent d k) else 0) l (dict_step 6 (dictFind 6 0 ρ) (2 * turn_slot g (dict_last d k / 2 + site_origin - n) + l))) = 0
  refine sum_eq_zero fun l mem => ?_
  --> l : ℕ;  mem : l ∈ range lattice_dim  ⊢ (if k = 0 then … else …) = 0
  rw [mem_range] at mem
  --> mem : l < lattice_dim
  obtain rfl | ne := eq_or_ne k 0
  --> ih : ∀ m < 0, ∀ {ρ : Multiset ℕ}, dictFind 6 0 ρ < dict_count 6 0 → seed_meets g d n (dictFind 7 0 (Multiset.map pairs.slot ρ)) m = 0 → seed_turned g d n (↑c) (dictFind 6 0 ρ) m = 0
  --> unused : (if 0 ≤ dict_parent d 0 then … else seed_meets g d n (dict_step 7 … (2 * turn_slot g (dict_last d 0 / 2 + site_origin - n))) (dict_parent d 0)) = 0
  --> ⊢ (if 0 = 0 then … else if turn_matrix g l (dict_last d 0 % 2) = 0 then 0 else (fun l i => if i < dict_size 6 ∧ dict_parent d 0 < 0 then turn_matrix g l (dict_last d 0 % 2) * seed_turned g d n (↑c) i (dict_parent d 0) else 0) l (dict_step 6 (dictFind 6 0 ρ) (2 * turn_slot g (dict_last d 0 / 2 + site_origin - n) + l))) = 0
  · rw [← h.pattern_eq (h.lt_total 6) lt rfl] at unused
    --> unused : (if 0 ≤ dict_parent d 0 then seed_uses (dict_pattern 6 (dictFind 6 0 ρ)) else seed_meets g d n (dict_step 7 (dict_pattern 6 (dictFind 6 0 ρ)) …) (dict_parent d 0)) = 0
    simp [(h.uses _ lt l mem).neg_resolve_left (by simpa using unused)]
  --> ne : k ≠ 0
  have step (d) (hd : d < dict_total) (ρ v) : dict_step d (dictFind d 0 ρ) v = _ :=
    (h.find_cons hd (n := 0) (v := v)).symm
  --> step : ∀ d < dict_total, ∀ (ρ : Multiset ℕ) (v : ℕ), dict_step d (dictFind d 0 ρ) v = dictFind d 0 (v ::ₘ ρ)
  simp only [ne, ite_false, ite_eq_left_iff, ite_eq_right_iff, step 6 (h.lt_total 6)]
  --> ⊢ ¬… → dictFind 6 0 (… ::ₘ ρ) < dict_size 6 ∧ dict_parent d k < k → turn_matrix g l (dict_last d k % 2) * seed_turned g d n (↑c) (dictFind 6 0 ((2 * turn_slot g (dict_last d k / 2 + site_origin - n) + l) ::ₘ ρ)) (dict_parent d k) = 0
  refine fun _ ⟨found, older⟩ => mul_eq_zero_of_right _ (ih _ older found ?_)
  --> x✝¹ : ¬turn_matrix g l (dict_last d k % 2) = 0
  --> x✝ : dictFind 6 0 ((2 * turn_slot g (dict_last d k / 2 + site_origin - n) + l) ::ₘ ρ) < dict_size 6 ∧ dict_parent d k < k
  --> found : dictFind 6 0 ((2 * turn_slot g (dict_last d k / 2 + site_origin - n) + l) ::ₘ ρ) < dict_size 6
  --> older : dict_parent d k < k
  --> ⊢ seed_meets g d n (dictFind 7 0 (Multiset.map pairs.slot …)) (dict_parent d k) = 0
  rw [ite_eq_right older.not_ge, step 7 (h.lt_total 7)] at unused
  --> unused : seed_meets g d n (dictFind 7 0 (2 * … ::ₘ Multiset.map pairs.slot ρ)) (dict_parent d k) = 0
  rwa [Multiset.map_cons, pairs_slot, Nat.mul_add_div two_pos, l.div_eq_of_lt (h.sizes.1 ▸ mem)]

/-- The sum over the images is a jet of the state. -/
theorem seed_sum_eq (names : Names d k μ) (head : Near 1 j) :
    seed_sum d (siteNumber j) c k = jet μ (shift j (symmetrised seedPoly c)) := by
  rw [jet_shift, symmetrised, map_sum]
  --> ⊢ seed_sum d (siteNumber j) (↑c) k = ∑ x ∈ range turn_total, (jet (moved (-j) μ)) (turnBack (turnSite x) (turnMatrix x) (∑ l, turnMatrix x l c • seedPoly l))
  refine sum_congr rfl fun g hg => ?_
  --> g : ℕ;  hg : g ∈ range turn_total
  --> ⊢ (if seed_meets g d (siteNumber j) 0 k = 0 then 0 else seed_turned g d (siteNumber j) (↑c) 0 k) = (jet (moved (-j) μ)) (turnBack (turnSite g) (turnMatrix g) (∑ l, turnMatrix g l c • seedPoly l))
  have pos := (h.counts 6 (h.lt_total 6)).1
  --> pos : 0 < dict_size 6
  rw [ite_eq_right_iff.2 fun unused => .symm <| by
    --> unused : seed_meets g d (siteNumber j) 0 k = 0  ⊢ seed_turned g d (siteNumber j) (↑c) 0 k = 0
    simpa using h.seed_turned_eq_zero (ρ := 0) (by simpa) (by simpa)]
  --> ⊢ seed_turned g d (siteNumber j) (↑c) 0 k = (jet (moved (-j) μ)) (turnBack (turnSite g) (turnMatrix g) (∑ l, turnMatrix g l c • seedPoly l))
  simpa using h.seed_turned_eq (ν := 0) (mem_range.1 hg) names head (varFind_zero.trans_lt pos)

/-- A term of the push is placed at its highest `ξ`, and is spelt as its monomial followed by its
head. -/
theorem of_pushTerm {b w : ℕ} {μ} (hb : b < 2) (ne : pushTerm b n μ w ≠ 0) :
    letI t := pushTerm b n μ w
    (dictFind (4 + b) n μ < dict_count (4 + b) 0 ∧ μ.sup ∈ μ ∧ μ.sup / 2 = slot_mark + n) ∧
      dict_size (4 + b) ≤ t ∧ dict_parent (4 + b) t = dictFind (4 + b) n μ ∧
      dict_last (4 + b) t + 2 * n = w ∧ slot_near 1 (dict_last (4 + b) t / 2) ≠ 0 ∧
      (b = 0 → pushTerm 1 n (μ.map pairs.slot) (pairs.slot w) ≠ 0) := by
  obtain ⟨⟨lt, _⟩, -⟩ := of_graph_step ne
  --> lt : dictFind (4 + b) n μ < graph_size (push_graph b);  right✝ : 2 ≤ w - 2 * n ∧ w - 2 * n < 2 ^ 17
  rw [(h.pushes b hb).1] at lt
  --> lt : dictFind (4 + b) n μ < dict_size (4 + b)
  obtain ⟨late, parent, last, near, some, top, coarse⟩ :=
    (passes_iff.1 (forall_steps (P := (push_spelt b · · = 1)) ne (h.pushes b hb).2)).resolve_left ne
  --> late : dict_size (4 + b) ≤ graph_step (push_graph b) (dictFind (4 + b) n μ) (w - 2 * n)
  --> parent : dict_parent (4 + b) (graph_step (push_graph b) (dictFind (4 + b) n μ) (w - 2 * n)) = dictFind (4 + b) n μ
  --> last : dict_last (4 + b) (graph_step (push_graph b) (dictFind (4 + b) n μ) (w - 2 * n)) = w - 2 * n
  --> near : slot_near 1 ((w - 2 * n) / 2) ≠ 0;  some : dictFind (4 + b) n μ ≠ 0
  --> top : dict_last (4 + b) (dictFind (4 + b) n μ) / 2 = slot_mark
  --> coarse : b = 1 ∨ graph_step (push_graph 1) (dict_pattern 4 (dictFind (4 + b) n μ)) (2 * ((w - 2 * n) / 2)) ≠ 0
  obtain ⟨ν, eq, -, -, -, sup⟩ := h.exists_cons (h.lt_total _) lt (by rintro rfl; simp at some)
  --> ν : Multiset ℕ;  eq : μ = (dict_last (4 + b) (dictFind (4 + b) n μ) + 2 * n) ::ₘ ν
  --> sup : μ.sup = dict_last (4 + b) (dictFind (4 + b) n μ) + 2 * n
  rw [pushTerm, last]
  --> ⊢ … ∧ dict_size (4 + b) ≤ graph_step (push_graph b) (dictFind (4 + b) n μ) (w - 2 * n) ∧ dict_parent (4 + b) (graph_step (push_graph b) (dictFind (4 + b) n μ) (w - 2 * n)) = dictFind (4 + b) n μ ∧ w - 2 * n + 2 * n = w ∧ slot_near 1 ((w - 2 * n) / 2) ≠ 0 ∧ …
  refine ⟨⟨lt, Multiset.mem_of_le eq.ge (by simp [sup]), by omega⟩, late, parent,
    by omega, near, ?_⟩
  --> ⊢ b = 0 → pushTerm 1 n (Multiset.map pairs.slot μ) (pairs.slot w) ≠ 0
  rintro rfl
  --> hb : 0 < 2;  ne : pushTerm 0 n μ w ≠ 0;  lt : dictFind (4 + 0) n μ < dict_size (4 + 0)
  --> late : dict_size (4 + 0) ≤ graph_step (push_graph 0) (dictFind (4 + 0) n μ) (w - 2 * n)
  --> parent : dict_parent (4 + 0) (graph_step (push_graph 0) (dictFind (4 + 0) n μ) (w - 2 * n)) = dictFind (4 + 0) n μ
  --> last : dict_last (4 + 0) (graph_step (push_graph 0) (dictFind (4 + 0) n μ) (w - 2 * n)) = w - 2 * n
  --> some : dictFind (4 + 0) n μ ≠ 0;  top : dict_last (4 + 0) (dictFind (4 + 0) n μ) / 2 = slot_mark
  --> coarse : 0 = 1 ∨ graph_step (push_graph 1) (dict_pattern 4 (dictFind (4 + 0) n μ)) (2 * ((w - 2 * n) / 2)) ≠ 0
  --> eq : μ = (dict_last (4 + 0) (dictFind (4 + 0) n μ) + 2 * n) ::ₘ ν
  --> sup : μ.sup = dict_last (4 + 0) (dictFind (4 + 0) n μ) + 2 * n
  rw [pushTerm, ← h.pattern_eq (h.lt_total 4) lt rfl, pairs_slot,
    show 2 * (w / 2) - 2 * n = 2 * ((w - 2 * n) / 2) by omega]
  --> ⊢ graph_step (push_graph 1) (dict_pattern 4 (dictFind 4 n μ)) (2 * ((w - 2 * n) / 2)) ≠ 0
  exact coarse.resolve_left zero_ne_one

/-- The dictionaries have all the terms of the state. -/
theorem covers (ne : jet μ (symmetrised seedPoly c) ≠ 0) : (∀ v ∈ μ, Near 1 v.1) ∧
    (varFind 0 site_origin μ < dict_count 0 0 ∨
      ∃ v ∈ μ, v.2.1 ∧ pushTerm 0 (siteNumber v.1) (μ.map label) (label (0, false, c)) ≠ 0) := by
  -- The term is an image of some term `ν` of the seed.
  obtain ⟨g', hg', ne⟩ := exists_ne_zero_of_sum_ne_zero (map_sum (jet μ) .. ▸ ne)
  --> g' : ℕ;  hg' : g' ∈ range turn_total
  --> ne : (jet μ) (turnBack (turnSite g') (turnMatrix g') (∑ l, turnMatrix g' l c • seedPoly l)) ≠ 0
  obtain ⟨ν, ne, rel⟩ := (h.isTurn (mem_range.1 hg')).exists_of_turnBack ne
  --> ν : Multiset (Var lattice_dim);  ne : (jet ν) (∑ l, turnMatrix g' l c • seedPoly l) ≠ 0
  --> rel : Multiset.Rel (fun v w => (turnSite g') v.1 = w.1 ∧ v.2.1 = w.2.1) μ ν
  obtain ⟨g, hg, inverse⟩ := h.exists_inverse (mem_range.1 hg')
  --> g : ℕ;  hg : g < turn_total;  inverse : ∀ (i : Site lattice_dim), (turnSite g) ((turnSite g') i) = i
  obtain ⟨a, -, ne⟩ := exists_ne_zero_of_sum_ne_zero (map_sum (jet ν) .. ▸ ne)
  --> a : Fin lattice_dim;  ne : (jet ν) (turnMatrix g' a c • seedPoly a) ≠ 0
  rw [map_smul, h.jet_seedPoly] at ne
  --> ne : (turnMatrix g' a c • if varFind 6 site_origin ν < dict_count 6 0 then seed_jet (↑a) (varFind 6 site_origin ν) else 0) ≠ 0
  obtain ⟨lt, ne⟩ := ite_ne_right_iff.1 (right_ne_zero_of_mul ne)
  --> lt : varFind 6 site_origin ν < dict_count 6 0;  ne : seed_jet (↑a) (varFind 6 site_origin ν) ≠ 0
  have names : Names 6 (varFind 6 site_origin ν) ν := by
    simpa using h.names_find (h.lt_total 6) h.fits_origin lt
  have near (v) (mem : v ∈ μ) : Near 1 v.1 := by
    obtain ⟨w, mem, eq, -⟩ := Multiset.exists_mem_of_rel_of_mem rel mem
    --> w : Var lattice_dim;  mem : w ∈ ν;  eq : (turnSite g') v.1 = w.1
    exact inverse v.1 ▸ h.near_turn hg (eq ▸ (names.near w mem).1)
  -- The search for gaps tries all the axes at the turned sites of `ν`, so it meets `μ`.
  have gaps {d n k ν μ} (hd : d < dict_total) (names : Names 6 k ν) (ρ)
      (rel : Multiset.Rel (fun v w => turnSite g' v.1 = w.1 ∧ v.2.1 = w.2.1) μ ν)
      (none : seed_gaps g d n (varFind d n ρ) k = 0) :
      (if d = 0 then dict_size 0 - varFind d n (ρ + μ)
      else graph_step (push_graph 0) (varFind d n (ρ + μ)) (4 * site_origin + c - 2 * n)) ≠ 0 := by
    induction names generalizing μ ρ with
      rw [seed_gaps, sum_range, sum_eq_zero_iff] at none
    --> names : Names 6 (varFind 6 site_origin ν✝) ν✝
    --> rel : Multiset.Rel (fun v w => (turnSite g') v.1 = w.1 ∧ v.2.1 = w.2.1) μ 0
    --> none : ∀ i ∈ univ, (if 0 ≤ dict_parent 6 0 then 1 - if d = 0 then dict_size 0 - varFind d n ρ else graph_step (push_graph 0) (varFind d n ρ) (4 * site_origin + ↑i - 2 * n) else seed_gaps g d n (dict_step d (varFind d n ρ) (2 * (turn_slot g (dict_last 6 0 / 2) + site_origin) + ↑i - 2 * n)) (dict_parent 6 0)) = 0
    | zero => simpa [Multiset.rel_zero_right.1 rel, Nat.sub_eq_zero_iff_le, Nat.one_le_iff_ne_zero]
        using none c (mem_univ _)
    | cons _ older last near _ ih =>
      --> ne✝³ : (jet μ✝¹) (symmetrised seedPoly c) ≠ 0
      --> ne✝² : (jet μ✝¹) (turnBack (turnSite g') (turnMatrix g') (∑ l, turnMatrix g' l c • seedPoly l)) ≠ 0
      --> rel✝ : Multiset.Rel (fun v w => (turnSite g') v.1 = w.1 ∧ v.2.1 = w.2.1) μ✝¹ ν✝
      --> names : Names 6 (varFind 6 site_origin ν✝) ν✝;  near✝ : ∀ v ∈ μ✝¹, Near 1 v.1;  v✝ : Var lattice_dim
      --> lt✝ : k✝ < dict_count 6 0;  older : dict_parent 6 k✝ < k✝;  last : dict_last 6 k✝ = letter v✝
      --> near : Near 1 v✝.1 ∧ (v✝.2.1 = true → 6 / 4 = 1);  rest✝ : Names 6 (dict_parent 6 k✝) μ✝
      --> ih : ∀ {μ : Multiset (Var lattice_dim)} (ρ : Multiset (Var lattice_dim)), Multiset.Rel (fun v w => (turnSite g') v.1 = w.1 ∧ v.2.1 = w.2.1) μ μ✝ → seed_gaps g d n (varFind d n ρ) (dict_parent 6 k✝) = 0 → (if d = 0 then dict_size 0 - varFind d n (ρ + μ) else graph_step (push_graph 0) (varFind d n (ρ + μ)) (4 * site_origin + ↑c - 2 * n)) ≠ 0
      --> rel : Multiset.Rel (fun v w => (turnSite g') v.1 = w.1 ∧ v.2.1 = w.2.1) μ (v✝ ::ₘ μ✝)
      --> none : ∀ i ∈ univ, (if k✝ ≤ dict_parent 6 k✝ then 1 - if d = 0 then dict_size 0 - varFind d n ρ else graph_step (push_graph 0) (varFind d n ρ) (4 * site_origin + ↑i - 2 * n) else seed_gaps g d n (dict_step d (varFind d n ρ) (2 * (turn_slot g (dict_last 6 k✝ / 2) + site_origin) + ↑i - 2 * n)) (dict_parent 6 k✝)) = 0
      obtain ⟨v, μ, same, rest, rfl⟩ := Multiset.rel_cons_right.1 rel
      --> v : Var lattice_dim;  same : (turnSite g') v.1 = v✝.1 ∧ v.2.1 = v✝.2.1
      --> rest : Multiset.Rel (fun v w => (turnSite g') v.1 = w.1 ∧ v.2.1 = w.2.1) μ μ✝
      --> rel : Multiset.Rel (fun v w => (turnSite g') v.1 = w.1 ∧ v.2.1 = w.2.1) (v ::ₘ μ) (v✝ ::ₘ μ✝)
      --> ⊢ (if d = 0 then dict_size 0 - varFind d n (ρ + v ::ₘ μ) else graph_step (push_graph 0) (varFind d n (ρ + v ::ₘ μ)) (4 * site_origin + ↑c - 2 * n)) ≠ 0
      specialize none v.2.2 (mem_univ _)
      --> none : (if k✝ ≤ dict_parent 6 k✝ then 1 - if d = 0 then dict_size 0 - varFind d n ρ else graph_step (push_graph 0) (varFind d n ρ) (4 * site_origin + ↑v.2.2 - 2 * n) else seed_gaps g d n (dict_step d (varFind d n ρ) (… + ↑v.2.2 - 2 * n)) (dict_parent 6 k✝)) = 0
      rw [ite_eq_right older.not_ge, last, h.letter_div.1, ← h.label_turn hg (h.near_mono near.1),
        ← same.1, ← same.2, inverse, ← h.varFind_cons hd] at none
      --> none : seed_gaps g d n (varFind d n ((v.1, v.2.1, v.2.2) ::ₘ ρ)) (dict_parent 6 k✝) = 0
      simpa using ih _ rest none
  have none := (h.gaps _ lt).resolve_left
    (sum_pos' (fun _ _ => abs_nonneg _) ⟨a.1, mem_range.2 a.2, abs_pos.2 ne⟩).ne' g hg
  --> none : (if seed_top g (varFind 6 site_origin ν) = 0 then seed_gaps g 0 site_origin 0 (varFind 6 site_origin ν) else seed_gaps g 4 (seed_top g (varFind 6 site_origin ν)) 0 (varFind 6 site_origin ν)) = 0
  refine ⟨near, ?_⟩
  -- A term without a `ξ` is then in the flow's dictionary, and any other in the push's.
  --> ⊢ varFind 0 site_origin μ < dict_count 0 0 ∨ ∃ v ∈ μ, v.2.1 = true ∧ pushTerm 0 (siteNumber v.1) (Multiset.map label μ) (label (0, false, c)) ≠ 0
  generalize seed_top g _ = n at none
  --> n : ℕ;  none : (if n = 0 then … else seed_gaps g 4 n 0 (varFind 6 site_origin ν)) = 0
  split_ifs at none
  --> h✝ : n = 0;  none : seed_gaps g 0 site_origin 0 (varFind 6 site_origin ν) = 0
  · have := gaps (n := site_origin) (h.lt_total 0) names 0 rel (by simpa)
    --> this : (if 0 = 0 then dict_size 0 - varFind 0 site_origin (0 + μ) else graph_step (push_graph 0) (varFind 0 site_origin (0 + μ)) (4 * site_origin + ↑c - 2 * site_origin)) ≠ 0
    exact .inl (by simpa [Nat.sub_eq_zero_iff_le, dict_size] using this)
  --> h✝ : ¬n = 0;  none : seed_gaps g 4 n 0 (varFind 6 site_origin ν) = 0
  have term : pushTerm 0 n (μ.map label) (label (0, false, c)) ≠ 0 := by
    rw [show label (0, false, c) = 4 * site_origin + c by
      grind [h.label_eq (v := (0, false, c)) .zero, letter, slotNumber, site_origin_eq]]
    --> ⊢ pushTerm 0 n (Multiset.map label μ) (4 * site_origin + ↑c) ≠ 0
    simpa [pushTerm] using gaps (n := n) (h.lt_total 4) names 0 rel (by simpa)
  obtain ⟨-, mem, top⟩ := (h.of_pushTerm two_pos term).1
  --> mem : (Multiset.map label μ).sup ∈ Multiset.map label μ
  --> top : (Multiset.map label μ).sup / 2 = slot_mark + n
  obtain ⟨v, mem, eq⟩ := Multiset.mem_map.1 mem
  --> v : Var lattice_dim;  mem : v ∈ μ;  eq : label v = (Multiset.map label μ).sup
  obtain ⟨kind, slot⟩ := h.label_slot (h.numbered (near v mem))
  --> kind : slot_mark ≤ label v / 2 ↔ v.2.1 = true
  --> slot : label v / 2 = siteNumber v.1 + if v.2.1 = true then slot_mark else site_origin
  rw [eq, top] at kind slot
  --> kind : slot_mark ≤ slot_mark + n ↔ v.2.1 = true
  --> slot : slot_mark + n = siteNumber v.1 + if v.2.1 = true then slot_mark else site_origin
  rw [ite_eq_left (kind.1 le_self_add)] at slot
  --> slot : slot_mark + n = siteNumber v.1 + slot_mark
  exact .inr ⟨v, mem, kind.1 le_self_add, by rwa [show siteNumber v.1 = n by omega]⟩

theorem isSymmetric (P) : IsSymmetric (statePart P) := fun g hg => by
  --> ⊢ IsCovariant (turnSite g) (turnMatrix g) (statePart P)
  classical
  exact (h.isTurn hg).isCovariant_scaleJets (h.isSymmetric_symmetrised _ g hg)
    (if P · · then 1 else 0)

theorem noiseSites_eq (lt : varFind 0 site_origin μ < dict_count 0 0) : noiseSites μ = 0 :=
  noiseSites_eq_zero.2 fun v mem => by
    --> ⊢ v.2.1 = false
    simpa using ((h.names_find (h.lt_total 0) h.fits_origin lt).near _ (mem_moved mem)).2

/-- **The jets of the flow**, at any site within reach. -/
theorem jet_flowPoly (fits : Fits n i) :
    jet μ (shift i (flowPoly c)) = flow_jet c (varFind 0 n μ) := by
  rw [jet_shift, ← h.varFind_moved (h.lt_total 0) fits, jet_statePart]
  --> ⊢ (if (noiseSites (moved (-i) μ)).card = 0 then (jet (moved (-i) μ)) (symmetrised seedPoly c) else 0) = flow_jet (↑c) (varFind 0 site_origin (moved (-i) μ))
  generalize moved (-i) μ = μ
  --> ⊢ (if (noiseSites μ).card = 0 then (jet μ) (symmetrised seedPoly c) else 0) = flow_jet (↑c) (varFind 0 site_origin μ)
  refine .symm <| ite_eq_of_ne_zero (fun ne => ?_) fun lt => ?_
  --> ne : (if (noiseSites μ).card = 0 then (jet μ) (symmetrised seedPoly c) else 0) ≠ 0
  --> ⊢ varFind 0 site_origin μ < dict_size 0
  · obtain ⟨free, ne⟩ := ite_ne_right_iff.1 ne
    --> free : (noiseSites μ).card = 0;  ne : (jet μ) (symmetrised seedPoly c) ≠ 0
    rw [Multiset.card_eq_zero, noiseSites_eq_zero] at free
    --> free : ∀ v ∈ μ, v.2.1 = false
    exact (h.covers ne).2.resolve_right fun ⟨v, mem, noise, _⟩ => by simp [free v mem] at noise
  --> lt : varFind 0 site_origin μ < dict_size 0
  --> ⊢ seed_sum 0 site_origin (↑c) (varFind 0 site_origin μ) = if (noiseSites μ).card = 0 then (jet μ) (symmetrised seedPoly c) else 0
  · simpa [h.noiseSites_eq lt, ← site_origin_eq] using
      h.seed_sum_eq (h.names_find (h.lt_total 0) h.fits_origin lt) (h.near_mono near_zero)

/-- Each polynomial of the state uses only nearby sites. -/
theorem near_of_jet {P} (ne : jet μ (shift i (statePart P c)) ≠ 0) :
    P μ.card (noiseSites μ).card ∧ ∀ v ∈ μ, Near 1 (v.1 - i) := by
  classical
  rw [jet_shift, jet_statePart, ite_ne_right_iff, noiseSites_moved] at ne
  --> ne : P (moved (-i) μ).card (Multiset.map (fun x => -i + x) (noiseSites μ)).card ∧ (jet (moved (-i) μ)) (symmetrised seedPoly c) ≠ 0
  exact ⟨by simpa [moved] using ne.1, fun v mem => ((h.covers ne.2).1 _ (mem_moved mem) :)⟩

end FlowFacts

end Jellium.Flow

end Flow.FlowFacts

section Flow.LegFacts

/-! # The Taylor coefficients of the probes from their certificate

A leg is what one site contributes to a probe. The certificate differentiates its nonlinear part
along the probe's two directions, on the dictionary of that site. -/

open Numerics Finset MvPolynomial Jellium.Crystal
open scoped Nat

namespace Jellium.Flow

variable {p i j k a n l r s : ℕ} {c : Fin lattice_dim} {μ : Multiset (Var lattice_dim)}

/-- The assertions about the legs. -/
structure LegFacts : Prop extends FlowFacts where
  probes : ProbeFacts
  orders : ∀ k < 3 * flow_degree + 1, ∀ l < 3 * flow_degree + 1, order_number k l < order_count ∧
    (order_part (order_number k l) 0 = k ∧ order_part (order_number k l) 1 = l ∨
      flow_degree < k + l ∧ flow_degree < order_level (order_number k l))
  legs : ∀ p < probe_count, ∀ j < probe_length p, leg_probe (leg_start p + j) = p

/-- The nonlinear part of the origin's displacement. -/
noncomputable abbrev bendPoly := statePart fun n k => n ≠ 1 ∧ k = 0

/-- That of leg `j` of probe `p`, with its stretch. -/
noncomputable def bendAt (p j : ℕ) (c : Fin lattice_dim) : Poly lattice_dim :=
  stretch (probe_stretch p) (shift (numberedSite (probe_site p j)) (bendPoly c))

theorem probed_bendPoly : probed bendPoly p a =
    ∑ j : Fin (probe_length p), ∑ c : Fin lattice_dim, probe_coeff p j a c • bendAt p j c := by
  simp [probed, probeOf, bendAt, sum_range]

/-- The number of a monomial at that leg. -/
noncomputable abbrev legFind (p j : ℕ) := varFind 0 (probe_site p j)

/-- Direction `k` of probe `p`. -/
noncomputable def probeAxis (p k : ℕ) (x : Var lattice_dim) : ℝ :=
  if x.1 ∈ box _ site_box ∧ x.2.1 = false then probe_direction p k (siteNumber x.1) x.2.2 else 0

theorem slopes_eq_probeAxis (k : Fin 2) : slopes (probeFrame p k) = probeAxis p k :=
  funext (mean_pderiv_tableForm _)

theorem probeTilt_eq (t₀ t₁ : ℝ) : probeTilt p t₀ t₁ = t₀ • probeAxis p 0 + t₁ • probeAxis p 1 := by
  ext x
  --> x : Var lattice_dim  ⊢ probeTilt p t₀ t₁ x = (t₀ • probeAxis p 0 + t₁ • probeAxis p 1) x
  simp [probeTilt, probeAxis, ite_add_ite]

/-- The Taylor coefficients along those directions. -/
noncomputable abbrev probeTerm (p : ℕ) := tiltTerm (probeAxis p 0) (probeAxis p 1)

/-- Factor `2 r + a` is the Taylor coefficient of order `r` of the probe's function `a`. -/
noncomputable def probeFactor (p s : ℕ) : Poly lattice_dim :=
  probeTerm p (order_part (s / 2) 0) (order_part (s / 2) 1) (probed bendPoly p (s % 2))

/-- A leg's derivative of order `r`. -/
noncomputable def legDeriv (p j : ℕ) (c : Fin lattice_dim) (r : ℕ) : Poly lattice_dim :=
  tiltDeriv (probeAxis p 0) (probeAxis p 1) (order_part r 0) (order_part r 1) (bendAt p j c)

/-- The table `F` holds the jets of all its derivatives of the total order `n`. -/
def Tabulates (p j : ℕ) (c : Fin lattice_dim) (n : ℕ) (F : ℕ → ℕ → ℝ) : Prop :=
  ∀ l ≤ n, ∀ μ, legFind p j μ < dict_count 0 n →
    F l (legFind p j μ) = jet μ (tiltDeriv (probeAxis p 0) (probeAxis p 1) (n - l) l (bendAt p j c))

theorem Tabulates.jet_eq {F} (h : Tabulates p j c n F) (eq : order_level r = n)
    (lt : legFind p j μ < dict_count 0 (order_level r)) :
    F (order_part r 1) (legFind p j μ) = jet μ (legDeriv p j c r) := by
  subst eq
  --> h : Tabulates p j c (order_level r) F
  rw [h _ le_add_self μ lt, order_level, Nat.add_sub_cancel, legDeriv]

/-- The Taylor coefficients of a probe's tilted moments. -/
noncomputable def probeMoment (p i j k l : ℕ) : ℝ :=
  mean (probeTerm p k l (∏ n ∈ range (i + j), probed bendPoly p (if n < i then 0 else 1)))

/-- The certificate's table is close to them. -/
def MomentNear (p i j : ℕ) : Prop :=
  √(∑ k ∈ range (probe_size (i + j)), ∑ l ∈ range (probe_size (i + j)),
    k ! * l ! * (probeMoment p i j k l - probe_moment p i j k l) ^ 2) ≤ probe_error p (i + j)

/-- It is enough to know them up to some errors. -/
theorem MomentNear.of_near {value error : ℕ → ℕ → ℝ}
    (near : ∀ k l, |probeMoment p i j k l - value k l| ≤ error k l)
    (check : √(∑ k ∈ range (probe_size (i + j)), ∑ l ∈ range (probe_size (i + j)), k ! * l ! *
      (|value k l - probe_moment p i j k l| + error k l) ^ 2) ≤ probe_error p (i + j)) :
    MomentNear p i j := by
  refine le_trans ?_ check
  --> ⊢ √(∑ k ∈ range (probe_size (i + j)), ∑ l ∈ range (probe_size (i + j)), ↑k ! * ↑l ! * (probeMoment p i j k l - probe_moment p i j k l) ^ 2) ≤ √(∑ k ∈ range (probe_size (i + j)), ∑ l ∈ range (probe_size (i + j)), ↑k ! * ↑l ! * (|value k l - probe_moment p i j k l| + error k l) ^ 2)
  gcongr √(∑ k ∈ _, ∑ l ∈ _, _ * ?_) with k _ l
  --> k : ℕ;  a✝¹ : k ∈ range (probe_size (i + j));  l : ℕ;  a✝ : l ∈ range (probe_size (i + j))
  --> ⊢ (probeMoment p i j k l - probe_moment p i j k l) ^ 2 ≤ (|value k l - probe_moment p i j k l| + error k l) ^ 2
  grw [← sq_abs, abs_sub_le _ (value k l), near, add_comm]

namespace LegFacts

variable (h : LegFacts)
include h

/-- The table `flow_linear` holds the state's linear terms. -/
theorem linearPart_eq : linearPart = statePart fun n k => n = 1 ∧ k = 0 := by
  refine funext fun c => ext_jet fun μ => ?_
  --> c : Fin lattice_dim;  μ : Multiset (Var lattice_dim)
  --> ⊢ (jet μ) (linearPart c) = (jet μ) (statePart (fun n k => n = 1 ∧ k = 0) c)
  rw [jet_statePart, ite_and, ← jet_statePart fun _ k => k = 0, ← shift_zero (statePart _ c)]
  --> ⊢ (jet μ) (linearPart c) = if μ.card = 1 then (jet μ) ((shift 0) (statePart (fun x k => k = 0) c)) else 0
  induction μ using Multiset.induction with
  --> ⊢ (jet 0) (linearPart c) = if Multiset.card 0 = 1 then (jet 0) … else 0
  | empty => simp [linearPart]
  | cons x μ =>
    --> x : Var lattice_dim
    --> a✝ : (jet μ) (linearPart c) = if μ.card = 1 then (jet μ) ((shift 0) (statePart (fun x k => k = 0) c)) else 0
    --> ⊢ (jet (x ::ₘ μ)) (linearPart c) = if (x ::ₘ μ).card = 1 then (jet (x ::ₘ μ)) … else 0
    have slope : pderiv x (linearPart c) = C (if x.1 ∈ siteBall flow_radius ∧ x.2.1 = false then
        flow_linear c (siteNumber x.1) x.2.2 else 0) := by
      simp [linearPart, Pi.single_apply, Prod.ext_iff, ite_and, C_eq_smul_one]
    rw [jet_cons, slope, jet_C]
    --> ⊢ (if μ = 0 then if x.1 ∈ siteBall flow_radius ∧ x.2.1 = false then flow_linear (↑c) (siteNumber x.1) ↑x.2.2 else 0 else 0) = …
    refine if_ctx_congr (by simp) (fun one => ?_) fun _ => rfl
    --> one : (x ::ₘ μ).card = 1  ⊢ (if … then … else 0) = …
    obtain rfl : μ = 0 := by simpa using one
    --> ⊢ … = (jet (x ::ₘ 0)) …
    refine ite_eq_of_ne_zero (fun ne => ?_) fun ⟨mem, kind⟩ => ?_
    --> ne : (jet (x ::ₘ 0)) ((shift 0) (statePart (fun x k => k = 0) c)) ≠ 0
    --> ⊢ x.1 ∈ siteBall flow_radius ∧ x.2.1 = false
    · simpa [h.mem_siteBall (r := flow_radius) (by grind [h.extent]), Near, noiseSites_eq_zero]
        using (h.near_of_jet ne).symm
    --> x✝ : x.1 ∈ siteBall flow_radius ∧ x.2.1 = false;  mem : x.1 ∈ siteBall flow_radius
    --> kind : x.2.1 = false
    --> ⊢ flow_linear (↑c) (siteNumber x.1) ↑x.2.2 = (jet (x ::ₘ 0)) ((shift 0) (statePart (fun x k => k = 0) c))
    rw [h.jet_flowPoly h.fits_origin, h.varFind_cons (h.lt_total 0),
      h.label_eq (isNumbered_of_mem mem)]
    --> ⊢ … = flow_jet (↑c) (dict_step 0 (varFind 0 site_origin 0) (letter x + 2 * site_origin - 2 * site_origin))
    simp [flow_linear, letter, slotNumber, kind]

theorem linearPart_add_bendPoly : linearPart + bendPoly = flowPoly :=
  funext fun c => ext_jet (by simp [h.linearPart_eq, jet_statePart, ite_and, ite_add_ite])

theorem linearPart_symmetric : IsSymmetric linearPart := h.linearPart_eq ▸ h.isSymmetric _

theorem level_le (lt : n < dict_count 0 l) : l ≤ flow_degree :=
  Nat.le_of_lt_succ ((h.anti (h.lt_total 0)).reflect_lt (h.degree.trans_lt lt.pos))

variable (hp : p < probe_count)
include hp

section Leg

variable (j : Fin (probe_length p))

theorem fits_leg : Fits (probe_site p j) (numberedSite (probe_site p j)) :=
  have ⟨lt, inside, _⟩ := h.probes.sites p hp j j.2
  ⟨siteNumber_numberedSite lt, site_distance_eq _ ▸ inside⟩

/-- The table `bend_jet` holds a leg's jets. -/
theorem jet_bendAt : jet μ (bendAt p j c) = bend_jet (probe_stretched p) c (legFind p j μ) := by
  rw [bendAt, jet_stretch, jet_shift, jet_statePart, ite_and, ← jet_statePart fun _ k => k = 0,
    ← jet_shift, h.jet_flowPoly (h.fits_leg hp j), bend_jet]
  --> ⊢ (probe_stretch p ^ μ.card * if (moved (-numberedSite (probe_site p ↑j)) μ).card ≠ 1 then flow_jet (↑c) (varFind 0 (probe_site p ↑j) μ) else 0) = if dict_degree 0 (legFind p (↑j) μ) = 1 then 0 else (√(5 / 3) ^ probe_stretched p) ^ dict_degree 0 (legFind p (↑j) μ) * flow_jet (↑c) (legFind p (↑j) μ)
  by_cases zero : flow_jet c (legFind p j μ) = 0
  --> zero : flow_jet (↑c) (legFind p (↑j) μ) = 0
  · simp [zero]
  --> zero : ¬flow_jet (↑c) (legFind p (↑j) μ) = 0
  simp [(h.node_eq (h.lt_total 0) (lt_of_flow_jet zero)).1, probe_stretch, moved]

theorem bend_lt (ne : jet μ (bendAt p j c) ≠ 0) :
    dict_degree 0 (legFind p j μ) ≠ 1 ∧ legFind p j μ < dict_count 0 0 := by
  rw [h.jet_bendAt hp, bend_jet, ite_ne_left_iff] at ne
  --> ne : ¬dict_degree 0 (legFind p (↑j) μ) = 1 ∧ 0 ≠ (√(5 / 3) ^ probe_stretched p) ^ dict_degree 0 (legFind p (↑j) μ) * flow_jet (↑c) (legFind p (↑j) μ)
  exact ⟨ne.1, lt_of_flow_jet (right_ne_zero_of_mul ne.2.symm)⟩

/-- A derivative of order `n` has terms only in level `n` of the dictionary. -/
theorem leg_lt (ne : jet μ (tiltDeriv (probeAxis p 0) (probeAxis p 1) k l (bendAt p j c)) ≠ 0) :
    legFind p j μ < dict_count 0 (k + l) := by
  rw [tiltDeriv, map_smul] at ne
  --> ne : (↑k ! * ↑l !) • (jet μ) ((tiltTerm (probeAxis p 0) (probeAxis p 1) k l) (bendAt p (↑j) c)) ≠ 0
  exact (h.varDict (h.lt_total 0) _).tiltTerm_lt _ _ (fun _ ne => (h.bend_lt hp j ne).2) k l μ
    (right_ne_zero_of_smul ne)

theorem tabulates_zero : Tabulates p j c 0 fun _ => bend_jet (probe_stretched p) c := by
  simp [Tabulates, tiltDeriv, h.jet_bendAt hp]

/-- How each table of derivatives gives the next. -/
theorem tabulates_succ {F} (hF : Tabulates p j c n F) : Tabulates p j c (n + 1) fun l x =>
    ∑ i ∈ range (leg_width n x), (if leg_target n x i = 0 then 0
      else leg_direction p (l - n) (leg_variable p j n x i)) * F (min l n) (leg_target n x i) := by
  intro l le μ _
  --> l : ℕ;  le : l ≤ n + 1;  μ : Multiset (Var lattice_dim);  a✝ : legFind p (↑j) μ < dict_count 0 (n + 1)
  --> ⊢ (fun l x => …) l (legFind p (↑j) μ) = (jet μ) (tiltDeriv (probeAxis p 0) (probeAxis p 1) (n + 1 - l) l (bendAt p (↑j) c))
  have hd := h.lt_total 0
  --> hd : 0 < dict_total
  have axis : (if l ≤ n then probeAxis p 0 else probeAxis p 1) = probeAxis p (l - n) := by
    split_ifs <;> congr 1 <;> omega
  refine (sum_steps (probe_site p j) (fun v y => (if y = 0 then 0
    else leg_direction p (l - n) (v - 2 * site_origin)) * F (min l n) y) (by simp)).trans ?_
  --> ⊢ ∑ᶠ (v : ℕ), (if graph_step (dict_graph 0 n) (legFind p (↑j) μ) (v - 2 * probe_site p ↑j) = 0 then 0 else leg_direction p (l - n) (v - 2 * site_origin)) * F (min l n) (graph_step (dict_graph 0 n) (legFind p (↑j) μ) (v - 2 * probe_site p ↑j)) = …
  rw [tiltDeriv_succ _ _ le, axis, jet_dirDeriv, ← finsum_comp _ h.label_bijective]
  refine finsum_congr fun v => ?_
  --> v : Var lattice_dim
  --> ⊢ (if graph_step (dict_graph 0 n) (legFind p (↑j) μ) (label v - 2 * probe_site p ↑j) = 0 then 0 else leg_direction p (l - n) (label v - 2 * site_origin)) * F (min l n) (graph_step (dict_graph 0 n) (legFind p (↑j) μ) (label v - 2 * probe_site p ↑j)) = probeAxis p (l - n) v * (jet (v ::ₘ μ)) (tiltDeriv (probeAxis p 0) (probeAxis p 1) (n - min l n) (min l n) (bendAt p (↑j) c))
  rw [← ite_not, ite_zero_mul]
  --> ⊢ (if ¬… then … * … else 0) = …
  simp only [h.step_find_ne_zero hd, ← Multiset.map_cons]
  --> ⊢ (if dictFind 0 (probe_site p ↑j) (Multiset.map label (v ::ₘ μ)) < dict_count 0 n then … else 0) = …
  refine ite_eq_of_ne_zero (fun ne => ?_) fun lt => ?_
  --> ne : probeAxis p (l - n) v * (jet (v ::ₘ μ)) (tiltDeriv (probeAxis p 0) (probeAxis p 1) (n - min l n) (min l n) (bendAt p (↑j) c)) ≠ 0
  --> ⊢ dictFind 0 (probe_site p ↑j) (Multiset.map label (v ::ₘ μ)) < dict_count 0 n
  · exact Nat.sub_add_cancel (min_le_right l n) ▸ h.leg_lt hp j (right_ne_zero_of_mul ne)
  --> lt : dictFind 0 (probe_site p ↑j) (Multiset.map label (v ::ₘ μ)) < dict_count 0 n
  --> ⊢ leg_direction p (l - n) (label v - 2 * site_origin) * F (min l n) (graph_step (dict_graph 0 n) (legFind p (↑j) μ) (label v - 2 * probe_site p ↑j)) = probeAxis p (l - n) v * (jet (v ::ₘ μ)) (tiltDeriv (probeAxis p 0) (probeAxis p 1) (n - min l n) (min l n) (bendAt p (↑j) c))
  obtain ⟨near, kind⟩ :=
    (h.names_find hd (h.fits_leg hp j) lt).near _ (mem_moved (μ.mem_cons_self v))
  --> near : Near 1 (v.1 - numberedSite (probe_site p ↑j), v.2).1
  --> kind : (v.1 - numberedSite (probe_site p ↑j), v.2).2.1 = true → 0 / 4 = 1
  have num : v.1 ∈ box _ site_box := by
    simpa [IsNumbered] using h.numbered_add (h.fits_leg hp j) near
  --> num : v.1 ∈ Crystal.box lattice_dim site_box
  rw [h.step_find hd, ← Multiset.map_cons, ite_eq_left lt, hF _ (min_le_right ..) _ lt,
    h.label_eq num]
  --> ⊢ leg_direction p (l - n) (letter v + 2 * site_origin - 2 * site_origin) * … = probeAxis p (l - n) v * (jet (v ::ₘ μ)) (tiltDeriv (probeAxis p 0) (probeAxis p 1) (n - min l n) (min l n) (bendAt p (↑j) c))
  simp [leg_direction, h.letter_div, probeAxis, slotNumber, num,
    show v.2.1 = false by simpa using kind]

end Leg

/-- The Taylor series ends at the flow's degree. -/
theorem tiltsTo (a) :
    TiltsTo (probeAxis p 0) (probeAxis p 1) flow_degree (probed bendPoly p a) := by
  intro k l lt
  --> k l : ℕ;  lt : flow_degree < k + l
  --> ⊢ (tiltTerm (probeAxis p 0) (probeAxis p 1) k l) (probed bendPoly p a) = 0
  have zero (j : Fin _) (c) : probeTerm p k l (bendAt p j c) = 0 := ext_jet fun μ => by
    --> j : Fin ?m.16;  c : Fin lattice_dim;  μ : Multiset (Var lattice_dim)
    --> ⊢ (jet μ) ((probeTerm p k l) (bendAt p (↑j) c)) = (jet μ) 0
    simpa [tiltDeriv, Nat.factorial_ne_zero] using
      mt (h.leg_lt (μ := μ) (c := c) hp j) fun found => lt.not_ge (h.level_le found)
  simp [probed_bendPoly, zero]

/-- Each Taylor coefficient is a numbered factor. Those that vanish may share a number. -/
theorem factor_eq (le : k + l ≤ 3 * flow_degree) (ha : a < 2) :
    probeFactor p (2 * order_number k l + a) = probeTerm p k l (probed bendPoly p a) := by
  rw [probeFactor, show (2 * order_number k l + a) / 2 = order_number k l by omega,
    Nat.mul_add_mod, Nat.mod_eq_of_lt ha]
  --> ⊢ (probeTerm p (order_part (order_number k l) 0) (order_part (order_number k l) 1)) (probed bendPoly p a) = …
  obtain ⟨hk, hl⟩ | ⟨lt, lt'⟩ := (h.orders k (by omega) l (by omega)).2
  --> hk : order_part (order_number k l) 0 = k;  hl : order_part (order_number k l) 1 = l
  · rw [hk, hl]
  --> lt : flow_degree < k + l;  lt' : flow_degree < order_level (order_number k l)
  · rw [h.tiltsTo hp a _ _ lt, h.tiltsTo hp a _ _ lt']

theorem factor_number_eq (le : k + l ≤ 3 * flow_degree) : probeFactor p (factor_number i n k l) =
    probeTerm p k l (probed bendPoly p (if n < i then 0 else 1)) := h.factor_eq hp le (by grind)

/-- A factor is a sum over the legs. -/
theorem factor_sum : probeFactor p s = ∑ j : Fin (probe_length p), ∑ c : Fin lattice_dim,
    leg_coeff (leg_start p + j) s c • legDeriv p j c (s / 2) := by
  simp [probeFactor, probed_bendPoly, leg_coeff, h.legs p hp, legDeriv, tiltDeriv, smul_smul,
    Nat.factorial_ne_zero]

theorem moment_eq_zero (beyond : flow_degree * (i + j) < k + l) : probeMoment p i j k l = 0 := by
  simp [probeMoment, prod_range_add, prod_range (n := i),
    ((h.tiltsTo hp 0).pow i).mul ((h.tiltsTo hp 1).pow j) k l (by linarith)]

/-- **The tilted moments.** -/
theorem mean_tilt (i j : ℕ) (t₀ t₁ : ℝ) :
    mean (tilt (probeTilt p t₀ t₁) (probed bendPoly p 0 ^ i * probed bendPoly p 1 ^ j)) =
      ∑ k ∈ range (probe_size (i + j)), ∑ l ∈ range (probe_size (i + j)),
        probeMoment p i j k l * t₀ ^ k * t₁ ^ l := by
  rw [probeTilt_eq, (((h.tiltsTo hp 0).pow i).mul ((h.tiltsTo hp 1).pow j)).tilt_eq
    (n := (i + j) * flow_degree) (by linarith)]
  --> ⊢ mean (∑ k ∈ range ((i + j) * flow_degree + 1), ∑ l ∈ range ((i + j) * flow_degree + 1), (t₀ ^ k * t₁ ^ l) • (tiltTerm (probeAxis p 0) (probeAxis p 1) k l) …) = …
  simp [probeMoment, prod_range_add, prod_range (n := i), probe_size, mul_rotate (mean _)]

end LegFacts

end Jellium.Flow

end Flow.LegFacts

section Flow.FoldFacts

/-! # Folding a symmetric sum over monomials

A symmetry mixes the coordinates of the noise, but it only permutes the sites. So in a symmetric
mean we may give each monomial any weight that depends on its sites, and averages to one over their
images. We put all the weight on the image whose hash is greatest. A *fold* is such a group of
symmetries, about a site or about the middle of a bond. -/

open Numerics MvPolynomial Finset Jellium.Crystal

namespace Jellium.Flow

variable {f g : ℕ}

/-- The assertions about the folds. -/
structure FoldFacts : Prop extends SymmetryFacts where
  ends : ∀ f < fold_count,
    0 < fold_order f ∧ fold_end f < site_count ∧ site_distance (fold_end f) < site_reach
  groups : ∀ f < fold_count, ∀ g < fold_order f,
    letI t := fold_turn f g
    t < turn_total ∧ turn_times (fold_turn f 0) t = t ∧ (turn_site t (fold_end f) = fold_end f ∨
      turn_site t (fold_end f) + fold_end f = 2 * site_origin) ∧ ∀ s < turn_total,
    ∑ k ∈ range (fold_order f), (if turn_times (fold_turn f k) t = s then 1 else 0) =
      ∑ k ∈ range (fold_order f), if fold_turn f k = s then 1 else 0

/-- How element `g` of the fold `f` moves a site. -/
noncomputable def foldSite (f g : ℕ) (i : Site lattice_dim) : Site lattice_dim :=
  numberedSite (fold_shift f g) + turnSite (fold_turn f g) i

/-- How it moves a polynomial. -/
noncomputable def foldMap (f g : ℕ) : Poly lattice_dim →ₐ[ℝ] Poly lattice_dim :=
  (shift (numberedSite (fold_shift f g))).comp
    (turn (turnSite (fold_turn f g)) (turnMatrix (fold_turn f g)))

/-- The hash of some sites, after the symmetry `t` about the centre of the fold. -/
noncomputable def foldHash (f t : ℕ) (μ : Multiset (Site lattice_dim)) : ℕ :=
  (μ.map fun i => fold_scramble
    (site_count + boxHeight site_box (turnSite t (i + i - numberedSite (fold_end f)))).toNat).sum

@[simp] theorem foldHash_zero (f t : ℕ) : foldHash f t 0 = 0 := rfl

section Share

variable {α : Type*} [LinearOrder α] {n : ℕ} {own : α} {H H' : ℕ → α}

/-- The share of the hash `own`, if the greatest of `n` hashes divide `n` among them. -/
noncomputable def leadShare (n : ℕ) (own : α) (H : ℕ → α) : ℝ :=
  if ∀ g < n, H g ≤ own then n / #{g ∈ range n | H g = own} else 0

theorem leadShare_nonneg : 0 ≤ leadShare n own H := ite_nonneg (by positivity) le_rfl

theorem leadShare_eq {own : ℕ} {H} : leadShare n own H = if ∑ g ∈ range n, (H g - own) = 0 then
    n / ((∑ g ∈ range n, if H g = own then 1 else 0 : ℕ) : ℝ) else 0 := by
  simp [leadShare, Nat.sub_eq_zero_iff_le]

/-- One loop can both count the ties, and notice a greater hash. -/
theorem leadShare_rivals : leadShare n own H =
    letI ties : ℕ := ∑ g ∈ range n, if H g < own then 0 else if H g = own then 1 else n + 1
    if ties ≤ n then (n / ties : ℝ) else 0 := by
  refine ite_eq_iff'.2
    ⟨fun leads => ?_, fun beaten => (ite_eq_right fun le => beaten fun g lt => ?_).symm⟩
  --> leads : ∀ g < n, H g ≤ own  ⊢ ↑n / ↑(#({g ∈ range n | H g = own})) = …
  · rw [sum_congr (g := (if H · = own then 1 else 0)) rfl (by grind), ← card_filter,
      ite_eq_left ((card_filter_le ..).trans (card_range n).le)]
  --> beaten : ¬∀ g < n, H g ≤ own
  --> le : (∑ g ∈ range n, if H g < own then 0 else if H g = own then 1 else n + 1) ≤ n;  g : ℕ;  lt : g < n
  --> ⊢ H g ≤ own
  · have := (single_le_sum (fun _ _ => Nat.zero_le _) (mem_range.2 lt)).trans le
    --> this : (if H g < own then 0 else if H g = own then 1 else n + 1) ≤ n
    grind

/-- The order of the hashes doesn't matter. -/
theorem leadShare_congr (same : ∀ F : α → ℕ, ∑ g ∈ range n, F (H g) = ∑ g ∈ range n, F (H' g)) :
    leadShare n own H = leadShare n own H' := by
  simp only [leadShare_rivals, same fun x => if x < own then 0 else if x = own then 1 else n + 1]

/-- The shares add up to `n`. -/
theorem sum_leadShare (pos : 0 < n) (H : ℕ → α) : ∑ g ∈ range n, leadShare n (H g) H = n := by
  obtain ⟨b, hb, best⟩ := (range n).exists_max_image H (by simp [pos.ne'])
  --> b : ℕ;  hb : b ∈ range n;  best : ∀ x' ∈ range n, H x' ≤ H b
  have some : #{k ∈ range n | H k = H b} ≠ 0 := card_ne_zero_of_mem (mem_filter.2 ⟨hb, rfl⟩)
  have leads (g) (hg : g ∈ range n) : (∀ k < n, H k ≤ H g) ↔ H g = H b := by grind
  simp +contextual only [leadShare, leads]
  --> ⊢ (∑ x ∈ range n, if H x = H b then ↑n / ↑(#({x ∈ range n | H x = H b})) else 0) = ↑n
  simp [← sum_filter, field]

end Share

/-- The weight of the monomials with the sites `μ`. -/
noncomputable def foldWeight (f : ℕ) (μ : Multiset (Site lattice_dim)) : ℝ :=
  leadShare (fold_order f) (foldHash f (fold_turn f 0) μ) fun g => foldHash f (fold_turn f g) μ

theorem sum_scaleJets {σ ι : Type*} (s : Finset ι) (w : ι → Multiset σ → ℝ) (P) :
    ∑ g ∈ s, scaleJets (w g) P = scaleJets (fun μ => ∑ g ∈ s, w g μ) P :=
  ext_jet (by simp [sum_mul])

/-- Weights that depend on the sites move with a translation. -/
theorem shift_scaleJets {d : ℕ} (i : Site d) (w : Multiset (Site d) → ℝ) (P : Poly d) :
    shift i (scaleJets (fun μ => w (μ.map (i + ·.1))) P) =
      scaleJets (fun μ => w (μ.map (·.1))) (shift i P) := by
  have step (v P) : shift i (create v P) = create (i + v.1, v.2) (shift i P) := by
    simp [create_apply, pderiv_shift]
  induction P using create_induction generalizing w with
  --> c : ℝ  ⊢ (shift i) (… (C c)) = … ((shift i) (C c))
  | const c => simp
  --> p q : MvPolynomial (Var d) ℝ
  --> hp : ∀ (w : Multiset (Site d) → ℝ), (shift i) ((scaleJets fun μ => w (Multiset.map (fun x => i + x.1) μ)) p) = (scaleJets fun μ => w (Multiset.map (fun x => x.1) μ)) ((shift i) p)
  --> hq : ∀ (w : Multiset (Site d) → ℝ), (shift i) ((scaleJets fun μ => w (Multiset.map (fun x => i + x.1) μ)) q) = (scaleJets fun μ => w (Multiset.map (fun x => x.1) μ)) ((shift i) q)
  --> ⊢ (shift i) (… (p + q)) = … ((shift i) (p + q))
  | add p q hp hq => simp [hp, hq]
  --> v : Var d;  p : MvPolynomial (Var d) ℝ
  --> ih : ∀ (w : Multiset (Site d) → ℝ), (shift i) ((scaleJets fun μ => w (Multiset.map (fun x => i + x.1) μ)) p) = (scaleJets fun μ => w (Multiset.map (fun x => x.1) μ)) ((shift i) p)
  --> ⊢ (shift i) (… ((create v) p)) = … ((shift i) ((create v) p))
  | create v p ih => simp [scaleJets_create, step, ih fun μ => w ((i + v.1) ::ₘ μ)]

namespace FoldFacts

variable (h : FoldFacts) (hf : f < fold_count)
include h hf

section Element

variable (hg : g < fold_order f)
include hg

/-- How a certificate finds a hash. -/
theorem foldHash_cons (n : ℕ) (μ) : foldHash f (fold_turn f g) (numberedSite n ::ₘ μ) =
    fold_hash f g n + foldHash f (fold_turn f g) μ := by
  simp only [foldHash, Multiset.map_cons, Multiset.sum_cons, fold_hash]
  rw [← Int.toNat_sub, h.boxHeight_turnSite (h.groups f hf g hg).1]
  push_cast [sum_range, box_digit_eq, add_sub_assoc, ← sum_sub_distrib, Pi.add_apply, Pi.sub_apply]
  congr! 5
  --> x✝ : Fin lattice_dim;  a✝ : x✝ ∈ univ
  --> ⊢ (numberedSite n x✝ + (numberedSite n x✝ - numberedSite (fold_end f) x✝)) * (↑(turn_edge (fold_turn f g) ↑x✝) - ↑site_origin) = 2 * (numberedSite n x✝ + ↑site_box) * ↑(turn_edge (fold_turn f g) ↑x✝) + ((numberedSite (fold_end f) x✝ + ↑site_box + ↑site_box) * ↑site_origin - (2 * (numberedSite n x✝ + ↑site_box) * ↑site_origin + (numberedSite (fold_end f) x✝ + ↑site_box + ↑site_box) * ↑(turn_edge (fold_turn f g) ↑x✝)))
  ring

/-- How it finds an image. -/
theorem foldSite_eq {n : ℕ} (lt : n < site_count)
    (near : site_distance (fold_shift f g) + site_distance n < site_reach) :
    numberedSite (fold_shift f g + turn_site (fold_turn f g) n - site_origin) =
      foldSite f g (numberedSite n) := by
  have ht := (h.groups f hf g hg).1
  --> ht : fold_turn f g < turn_total
  simp only [site_distance_eq] at near
  --> near : ‖(sitePos crystal) (numberedSite (fold_shift f g))‖ + ‖(sitePos crystal) (numberedSite n)‖ < site_reach
  have short := (le_add_of_nonneg_left (norm_nonneg _)).trans_lt near
  --> short : ‖(sitePos crystal) (numberedSite n)‖ < site_reach
  have num : IsNumbered (foldSite f g (numberedSite n)) :=
    h.isNumbered (by grw [foldSite, map_add, norm_add_le, (h.isTurn ht).norm_eq]; /-> ⊢ ‖(sitePos crystal) (numberedSite (fold_shift f g))‖ + ‖(sitePos crystal) (numberedSite n)‖ < site_reach -/ exact near)
  rw [← num.site_eq, foldSite, ← (isNumbered_numberedSite _).number_add
    (h.isNumbered (((h.isTurn ht).norm_eq _).trans_lt short)) num, ← h.turn_site_eq ht short,
    siteNumber_numberedSite lt,
    siteNumber_numberedSite (by grind [fold_shift, site_origin, (h.ends f hf).2.1])]

/-- A fold turns about the midpoint between the origin and its end. -/
theorem foldSite_centre (i) : foldSite f g i + foldSite f g i - numberedSite (fold_end f) =
    turnSite (fold_turn f g) (i + i - numberedSite (fold_end f)) := by
  obtain ⟨-, lt, near⟩ := h.ends f hf
  --> lt : fold_end f < site_count;  near : site_distance (fold_end f) < site_reach
  obtain ⟨ht, -, image, -⟩ := h.groups f hf g hg
  --> ht : fold_turn f g < turn_total
  --> image : turn_site (fold_turn f g) (fold_end f) = fold_end f ∨ turn_site (fold_turn f g) (fold_end f) + fold_end f = 2 * site_origin
  have num := isNumbered_numberedSite (fold_end f)
  --> num : IsNumbered (numberedSite (fold_end f))
  have opposite := siteNumber_numberedSite lt ▸ num.number_neg
  --> opposite : siteNumber (-numberedSite (fold_end f)) + fold_end f = site_origin + site_origin
  rw [map_sub, map_add, ← h.numberedSite_turn_site ht lt near, foldSite, fold_shift]
  --> ⊢ numberedSite (if turn_site (fold_turn f g) (fold_end f) = fold_end f then site_origin else fold_end f) + (turnSite (fold_turn f g)) i + (numberedSite (if turn_site (fold_turn f g) (fold_end f) = fold_end f then site_origin else fold_end f) + (turnSite (fold_turn f g)) i) - numberedSite (fold_end f) = (turnSite (fold_turn f g)) i + (turnSite (fold_turn f g)) i - numberedSite (turn_site (fold_turn f g) (fold_end f))
  split_ifs with eq
  --> eq : turn_site (fold_turn f g) (fold_end f) = fold_end f
  --> ⊢ numberedSite site_origin + (turnSite (fold_turn f g)) i + (numberedSite site_origin + (turnSite (fold_turn f g)) i) - numberedSite (fold_end f) = …
  · simp [eq, site_origin_eq, IsNumbered.zero.site_eq]
  --> eq : ¬turn_site (fold_turn f g) (fold_end f) = fold_end f
  --> ⊢ numberedSite (fold_end f) + (turnSite (fold_turn f g)) i + (numberedSite (fold_end f) + (turnSite (fold_turn f g)) i) - numberedSite (fold_end f) = …
  · rw [show turn_site _ _ = siteNumber (-numberedSite (fold_end f)) by omega, num.neg.site_eq]
    --> ⊢ … = … - -numberedSite (fold_end f)
    abel

theorem mean_foldMap (P) : mean (foldMap f g P) = mean P :=
  (mean_shift ..).trans ((h.isTurn (h.groups f hf g hg).1).mean_turn P)

theorem foldMap_scaleJets (w : Multiset (Site lattice_dim) → ℝ) (P) :
    foldMap f g (scaleJets (fun μ => w ((μ.map (·.1)).map (foldSite f g))) P) =
      scaleJets (fun μ => w (μ.map (·.1))) (foldMap f g P) := by
  have := (h.isTurn (h.groups f hf g hg).1).turn_scaleJets
    (fun μ _ => w (μ.map (numberedSite (fold_shift f g) + ·))) P
  --> this : (turn (turnSite (fold_turn f g)) (turnMatrix (fold_turn f g))) ((scaleJets fun μ => w (Multiset.map (fun x => numberedSite (fold_shift f g) + x) (Multiset.map (⇑(turnSite (fold_turn f g))) (Multiset.map (fun x => x.1) μ)))) P) = (scaleJets fun μ => w (Multiset.map (fun x => numberedSite (fold_shift f g) + x) (Multiset.map (fun x => x.1) μ))) ((turn (turnSite (fold_turn f g)) (turnMatrix (fold_turn f g))) P)
  simp only [Multiset.map_map, Function.comp_def] at this
  --> this : … ((scaleJets fun μ => w (Multiset.map (fun x => numberedSite (fold_shift f g) + (turnSite (fold_turn f g)) x.1) μ)) P) = (scaleJets fun μ => w (Multiset.map (fun x => numberedSite (fold_shift f g) + x.1) μ)) …
  simp [foldMap, foldSite, Function.comp_def, this, shift_scaleJets]

theorem foldMap_scaleJets_card (w : ℕ → ℝ) (P) :
    foldMap f g (scaleJets (w ·.card) P) = scaleJets (w ·.card) (foldMap f g P) := by
  simpa using h.foldMap_scaleJets hf hg (w ·.card) P

theorem foldHash_map {k : ℕ} (hk : k < fold_order f) (μ : Multiset (Site lattice_dim)) :
    foldHash f (fold_turn f k) (μ.map (foldSite f g)) =
      foldHash f (turn_times (fold_turn f k) (fold_turn f g)) μ := by
  simp only [foldHash, Multiset.map_map, Function.comp, h.foldSite_centre hf hg,
    h.turnSite_times (h.groups f hf k hk).1 (h.groups f hf g hg).1, AddMonoidHom.comp_apply]

/-- An image has the same hashes, in another order. -/
theorem sum_foldHash_map (μ : Multiset (Site lattice_dim)) (F : ℕ → ℕ) :
    ∑ k ∈ range (fold_order f), F (foldHash f (fold_turn f k) (μ.map (foldSite f g))) =
      ∑ k ∈ range (fold_order f), F (foldHash f (fold_turn f k) μ) := by
  obtain ⟨ht, -, -, latin⟩ := h.groups f hf g hg
  --> ht : fold_turn f g < turn_total
  --> latin : ∀ s < turn_total, (∑ k ∈ range (fold_order f), if turn_times (fold_turn f k) (fold_turn f g) = s then 1 else 0) = ∑ k ∈ range (fold_order f), if fold_turn f k = s then 1 else 0
  have lt (k) (hk : k ∈ range (fold_order f)) := (h.groups f hf k (mem_range.1 hk)).1
  --> lt : ∀ k ∈ range (fold_order f), fold_turn f k < turn_total
  let G (t) := F (foldHash f t μ)
  simp +contextual only [h.foldHash_map hf hg, ← mem_range]
  --> ⊢ ∑ x ∈ range (fold_order f), F (foldHash f (turn_times (fold_turn f x) (fold_turn f g)) μ) = …
  rw [← sum_fiberwise_of_maps_to' (fun k hk => mem_range.2 (lt k hk)) G,
    ← sum_fiberwise_of_maps_to' (fun k hk => mem_range.2 (h.products _ (lt k hk) _ ht).1) G]
  --> ⊢ ∑ j ∈ range turn_total, ∑ i ∈ range (fold_order f) with turn_times (fold_turn f i) (fold_turn f g) = j, G j = ∑ j ∈ range turn_total, ∑ i ∈ range (fold_order f) with fold_turn f i = j, G j
  simp +contextual only [sum_const, card_filter, latin, ← mem_range]

end Element

/-- The weights of the images average to one. -/
theorem sum_foldWeight (μ : Multiset (Site lattice_dim)) :
    ∑ g ∈ range (fold_order f), foldWeight f (μ.map (foldSite f g)) = fold_order f := by
  have pos := (h.ends f hf).1
  --> pos : 0 < fold_order f
  refine (sum_congr rfl fun g hg => ?_).trans
    (sum_leadShare pos fun g => foldHash f (fold_turn f g) μ)
  --> g : ℕ;  hg : g ∈ range (fold_order f)
  --> ⊢ … = leadShare (fold_order f) (foldHash f (fold_turn f g) μ) fun g => foldHash f (fold_turn f g) μ
  rw [mem_range] at hg
  --> hg : g < fold_order f
  rw [foldWeight, h.foldHash_map hf hg pos, (h.groups f hf g hg).2.1]
  --> ⊢ (leadShare (fold_order f) (foldHash f (fold_turn f g) μ) fun g_1 => foldHash f (fold_turn f g_1) (Multiset.map (foldSite f g) μ)) = …
  exact leadShare_congr (h.sum_foldHash_map hf hg μ)

/-- **Folding a mean product.** -/
theorem sum_mean_mul (P Q) : ∑ g ∈ range (fold_order f), mean (foldMap f g P *
    scaleJets (fun μ => foldWeight f (μ.map (·.1))) (foldMap f g Q)) =
      fold_order f * mean (P * Q) := by
  have scalar (c : ℝ) : scaleJets (fun _ => c) Q = c • Q := ext_jet (by simp)
  --> scalar : ∀ (c : ℝ), (scaleJets fun x => c) Q = c • Q
  rw [sum_congr rfl fun g hg => by rw [← h.foldMap_scaleJets hf (mem_range.1 hg), ← map_mul,
    h.mean_foldMap hf (mem_range.1 hg)]]
  --> ⊢ ∑ g ∈ range (fold_order f), mean (P * (scaleJets fun μ => foldWeight f (Multiset.map (foldSite f g) (Multiset.map (fun x => x.1) μ))) Q) = ↑(fold_order f) * mean (P * Q)
  simp only [← map_sum, ← mul_sum, sum_scaleJets, h.sum_foldWeight hf, scalar, mul_smul_comm,
    map_smul, smul_eq_mul]

end FoldFacts

end Jellium.Flow

end Flow.FoldFacts

section Flow.MirrorFacts

/-! # The symmetries of a probe

A probe's fold preserves its two functions and its two linear forms, except that a reflection
reverses the second of each. So it also preserves their tilts, up to a sign. -/

open Numerics MvPolynomial Finset Jellium.Crystal

namespace Jellium.Flow

section Isometry

variable {σ : Type*} {S : MvPolynomial σ ℝ →ₐ[ℝ] MvPolynomial σ ℝ} {ℓ q : MvPolynomial σ ℝ} {ε : ℝ}

/-- A tilt shifts a linear form by its covariance with the direction. -/
theorem tiltSeries_linearForm (hq : q ∈ linearForms σ) :
    tiltSeries (slopes ℓ) q = .C q + .C (C (mean (q * ℓ))) * .X := by
  induction hq using Submodule.span_induction with
  | mem _ mem =>
    --> mem : x✝ ∈ Set.range X
    --> ⊢ (tiltSeries (slopes ℓ)) x✝ = Polynomial.C x✝ + Polynomial.C (C (mean (x✝ * ℓ))) * Polynomial.X
    obtain ⟨v, rfl⟩ := mem
    --> v : σ
    --> ⊢ (tiltSeries (slopes ℓ)) (X v) = Polynomial.C (X v) + Polynomial.C (C (mean (X v * ℓ))) * Polynomial.X
    simp [mean_X_mul, slopes]
  --> ⊢ (tiltSeries (slopes ℓ)) 0 = Polynomial.C 0 + Polynomial.C (C (mean (0 * ℓ))) * Polynomial.X
  | zero => simp
  --> p : MvPolynomial σ ℝ;  hx✝ : p ∈ Submodule.span ℝ (Set.range X)
  --> hy✝ : q ∈ Submodule.span ℝ (Set.range X)
  --> hp : (tiltSeries (slopes ℓ)) p = Polynomial.C p + Polynomial.C (C (mean (p * ℓ))) * Polynomial.X
  --> hq : (tiltSeries (slopes ℓ)) q = Polynomial.C q + Polynomial.C (C (mean (q * ℓ))) * Polynomial.X
  --> ⊢ (tiltSeries (slopes ℓ)) (p + q) = Polynomial.C (p + q) + Polynomial.C (C (mean ((p + q) * ℓ))) * Polynomial.X
  | add p q _ _ hp hq => simp only [map_add, add_mul, hp, hq, add_add_add_comm]
  | smul c q _ hq =>
    --> c : ℝ;  hx✝ : q ∈ Submodule.span ℝ (Set.range X)
    --> hq : (tiltSeries (slopes ℓ)) q = Polynomial.C q + Polynomial.C (C (mean (q * ℓ))) * Polynomial.X
    --> ⊢ (tiltSeries (slopes ℓ)) (c • q) = Polynomial.C (c • q) + Polynomial.C (C (mean (c • q * ℓ))) * Polynomial.X
    simp only [map_smul, smul_mul_assoc, hq]
    --> ⊢ c • (Polynomial.C q + Polynomial.C (C (mean (q * ℓ))) * Polynomial.X) = Polynomial.C (c • q) + Polynomial.C (C (c • mean (q * ℓ))) * Polynomial.X
    simp [Algebra.smul_def, mul_add, mul_assoc]

/-- An isometry of the noise that takes a direction to `ε` times itself acts so on its tilts. -/
theorem map_tiltCoeff (linear : ∀ v, S (X v) ∈ linearForms σ) (iso : ∀ P, mean (S P) = mean P)
    (hℓ : S ℓ = ε • ℓ) (n : ℕ) (P) :
    S (tiltCoeff (slopes ℓ) n P) = ε ^ n • tiltCoeff (slopes ℓ) n (S P) := by
  have : (tiltSeries (slopes ℓ) P).map S = (tiltSeries (slopes ℓ) (S P)).comp (.C (C ε) * .X) := by
    induction P using MvPolynomial.induction_on with
    --> c : ℝ
    --> ⊢ Polynomial.map (↑S) ((tiltSeries (slopes ℓ)) (C c)) = ((tiltSeries (slopes ℓ)) (S (C c))).comp (Polynomial.C (C ε) * Polynomial.X)
    | C c => simp
    --> p q : MvPolynomial σ ℝ
    --> hp : Polynomial.map (↑S) ((tiltSeries (slopes ℓ)) p) = ((tiltSeries (slopes ℓ)) (S p)).comp (Polynomial.C (C ε) * Polynomial.X)
    --> hq : Polynomial.map (↑S) ((tiltSeries (slopes ℓ)) q) = ((tiltSeries (slopes ℓ)) (S q)).comp (Polynomial.C (C ε) * Polynomial.X)
    --> ⊢ Polynomial.map (↑S) ((tiltSeries (slopes ℓ)) (p + q)) = ((tiltSeries (slopes ℓ)) (S (p + q))).comp (Polynomial.C (C ε) * Polynomial.X)
    | add p q hp hq => simp [hp, hq]
    | mul_X p v ih =>
      --> p : MvPolynomial σ ℝ;  v : σ
      --> ih : Polynomial.map (↑S) ((tiltSeries (slopes ℓ)) p) = ((tiltSeries (slopes ℓ)) (S p)).comp (Polynomial.C (C ε) * Polynomial.X)
      --> ⊢ Polynomial.map (↑S) ((tiltSeries (slopes ℓ)) (p * X v)) = ((tiltSeries (slopes ℓ)) (S (p * X v))).comp (Polynomial.C (C ε) * Polynomial.X)
      have slope : slopes ℓ v = mean (S (X v) * ℓ) * ε := by
        rw [slopes, ← mean_X_mul, ← iso, map_mul, hℓ, mul_smul_comm, map_smul]
        --> ⊢ ε • mean (S (X v) * ℓ) = mean (S (X v) * ℓ) * ε
        exact mul_comm ..
      simp [ih, tiltSeries_linearForm (linear v), slope, mul_assoc]
  rw [smul_eq_C_mul, mul_comm, map_pow, tiltCoeff_apply, tiltCoeff_apply,
    ← Polynomial.comp_C_mul_X_coeff, ← this, Polynomial.coeff_map]
  --> ⊢ S (((tiltSeries (slopes ℓ)) P).coeff n) = ↑S (((tiltSeries (slopes ℓ)) P).coeff n)
  rfl

theorem map_tilt (comm : ∀ n P, S (tiltCoeff (slopes ℓ) n P) = tiltCoeff (slopes ℓ) n (S P))
    (t : ℝ) (P) : S (tilt (t • slopes ℓ) P) = tilt (t • slopes ℓ) (S P) := by
  have ends (k) : k > _ → tiltCoeff (slopes ℓ) k P = 0 := Polynomial.coeff_eq_zero_of_natDegree_lt
  --> ends : ∀ k > ((tiltSeries (slopes ℓ)) P).natDegree, (tiltCoeff (slopes ℓ) k) P = 0
  rw [tilt_smul _ ends, tilt_smul _ fun k lt => by rw [← comm, ends k lt, map_zero]]
  --> ⊢ S (∑ k ∈ range (((tiltSeries (slopes ℓ)) P).natDegree + 1), t ^ k • (tiltCoeff (slopes ℓ) k) P) = ∑ k ∈ range (((tiltSeries (slopes ℓ)) P).natDegree + 1), t ^ k • (tiltCoeff (slopes ℓ) k) (S P)
  simp [comm]

end Isometry

variable {p g a : ℕ} {m y : Fin lattice_dim → Poly lattice_dim}

/-- The assertions about the symmetries of the probes. -/
structure MirrorFacts : Prop extends ProbeFacts, FoldFacts where
  unions : probe_exact ≤ union_count ∧ union_count ≤ probe_count
  mirrors : ∀ p < union_count,
    letI f := probe_fold p
    f < fold_count ∧ ∀ g < fold_order f, ∀ j < probe_length p,
      probe_arrow p j < site_count ∧ site_distance (probe_arrow p j) < site_reach ∧
      turn_site (fold_turn f g) (probe_arrow p j) = probe_arrow p (mirror_leg p g j) ∧
      site_distance (fold_shift f g) + site_distance (probe_site p j) < site_reach ∧
      fold_shift f g + turn_site (fold_turn f g) (probe_site p j) - site_origin =
        probe_site p (mirror_leg p g j)
  folded : ∀ f < fourth_count, fourth_probe f < union_count ∧ fourth_axis f < 2

theorem foldMap_X_mem (f g : ℕ) (v) : foldMap f g (X v) ∈ linearForms _ := by
  simpa [foldMap] using Submodule.sum_smul_mem _ _ fun _ _ => X_mem_linearForms _

namespace MirrorFacts

variable (h : MirrorFacts) (hp : p < union_count) (hg : g < fold_order (probe_fold p))
include h hp hg

theorem turn_lt : fold_turn (probe_fold p) g < turn_total :=
  (h.groups _ (h.mirrors p hp).1 g hg).1

/-- A symmetry of a probe permutes its legs, and may reverse its second function. -/
theorem turn_coeff : mirror_sign p g ^ 2 = 1 ∧ ∀ j < probe_length p, ∀ a < 2, ∀ l,
    ∑ c : Fin lattice_dim, probe_coeff p j a c * turnMatrix (fold_turn (probe_fold p) g) l c =
      mirror_sign p g ^ a * probe_coeff p (mirror_leg p g j) a l := by
  have ht := h.turn_lt hp hg
  --> ht : fold_turn (probe_fold p) g < turn_total
  obtain ⟨k₀, k₁, zero, one⟩ : ∃ k₀ k₁ : Fin lattice_dim, k₀.1 = 0 ∧ k₁.1 = 1 :=
    ⟨.cast h.plane.symm 0, .cast h.plane.symm 1, rfl, rfl⟩
  have both (k) : k = k₀ ∨ k = k₁ := by grind [h.plane]
  have ne : k₀ ≠ k₁ := by grind
  have sum (f : _ → ℝ) : ∑ k, f k = f k₀ + f k₁ := Fintype.sum_eq_add _ _ ne fun k => by
    --> f : Fin lattice_dim → ℝ;  k : Fin lattice_dim  ⊢ k ≠ k₀ ∧ k ≠ k₁ → f k = 0
    have := both k
    --> this : k = k₀ ∨ k = k₁
    tauto
  have dot := (h.isTurn ht).sum_mul
  -- The symmetry takes each leg's arrow to that of its image.
  --> dot : ∀ (k k' : Fin lattice_dim), ∑ l, turnMatrix (fold_turn (probe_fold p) g) l k * turnMatrix (fold_turn (probe_fold p) g) l k' = if k = k' then 1 else 0
  have image (j) (hj : j < probe_length p) (l : Fin lattice_dim) :
      site_position (probe_arrow p (mirror_leg p g j)) l =
        ∑ c, turnMatrix (fold_turn (probe_fold p) g) l c * site_position (probe_arrow p j) c := by
    obtain ⟨lt, near, eq, -⟩ := (h.mirrors p hp).2 g hg j hj
    --> lt : probe_arrow p j < site_count;  near : site_distance (probe_arrow p j) < site_reach
    --> eq : turn_site (fold_turn (probe_fold p) g) (probe_arrow p j) = probe_arrow p (mirror_leg p g j)
    simp only [site_position_eq, ← eq, h.numberedSite_turn_site ht lt near, h.sitePos_turnSite ht]
    --> ⊢ (turnMatrix (fold_turn (probe_fold p) g)).mulVec ((sitePos crystal) (numberedSite (probe_arrow p j))).ofLp l = ∑ x, turnMatrix (fold_turn (probe_fold p) g) l x * ((sitePos crystal) (numberedSite (probe_arrow p j))).ofLp x
    rfl
  set G := turnMatrix (fold_turn (probe_fold p) g)
  -- The sign is its determinant. The rest is algebra with an orthogonal 2 × 2 matrix.
  --> ⊢ mirror_sign p g ^ 2 = 1 ∧ ∀ j < probe_length p, ∀ a < 2, ∀ (l : Fin lattice_dim), ∑ c, probe_coeff p j a ↑c * G l c = …
  have det : mirror_sign p g = G k₀ k₀ * G k₁ k₁ - G k₀ k₁ * G k₁ k₀ := by
    simp only [mirror_sign, G, turnMatrix, Matrix.of_apply, zero, one]
    field [(zero ▸ h.axis_pos k₀).ne', (one ▸ h.axis_pos k₁).ne']
  replace dot := And.intro (dot k₀ k₀) (And.intro (dot k₀ k₁) (dot k₁ k₁))
  --> dot : (∑ l, G l k₀ * G l k₀ = if k₀ = k₀ then 1 else 0) ∧ (∑ l, G l k₀ * G l k₁ = if k₀ = k₁ then 1 else 0) ∧ ∑ l, G l k₁ * G l k₁ = if k₁ = k₁ then 1 else 0
  simp only [sum, ne, ite_true, ite_false] at dot
  --> dot : G k₀ k₀ * G k₀ k₀ + G k₁ k₀ * G k₁ k₀ = 1 ∧ G k₀ k₀ * G k₀ k₁ + G k₁ k₀ * G k₁ k₁ = 0 ∧ G k₀ k₁ * G k₀ k₁ + G k₁ k₁ * G k₁ k₁ = 1
  refine ⟨by grind only, fun j hj a ha l => ?_⟩
  --> j : ℕ;  hj : j < probe_length p;  a : ℕ;  ha : a < 2;  l : Fin lattice_dim
  replace image := And.intro (image j hj k₀) (image j hj k₁)
  --> image : site_position (probe_arrow p (mirror_leg p g j)) ↑k₀ = ∑ c, G k₀ c * site_position (probe_arrow p j) ↑c ∧ site_position (probe_arrow p (mirror_leg p g j)) ↑k₁ = ∑ c, G k₁ c * site_position (probe_arrow p j) ↑c
  simp only [sum, zero, one] at image
  --> image : site_position (probe_arrow p (mirror_leg p g j)) 0 = G k₀ k₀ * site_position (probe_arrow p j) 0 + G k₀ k₁ * site_position (probe_arrow p j) 1 ∧ site_position (probe_arrow p (mirror_leg p g j)) 1 = G k₁ k₀ * site_position (probe_arrow p j) 0 + G k₁ k₁ * site_position (probe_arrow p j) 1
  rcases both l with eq | eq <;> interval_cases a <;>
    simp only [sum, eq, probe_coeff, zero, one, one_ne_zero, ite_true, ite_false, image] <;>
    grind only

/-- It does the same to the functions of any symmetric flow. -/
theorem foldMap_probeOf (hm : IsSymmetric m) (ha : a < 2) :
    foldMap (probe_fold p) g (probeOf m p a) = mirror_sign p g ^ a • probeOf m p a := by
  have ht := h.turn_lt hp hg
  --> ht : fold_turn (probe_fold p) g < turn_total
  have order (F : ℕ → Poly lattice_dim) :
      ∑ j ∈ range (probe_length p), F j = ∑ j ∈ range (probe_length p), F (mirror_leg p g j) := by
    unfold mirror_leg
    --> ⊢ ∑ j ∈ range (probe_length p), F j = ∑ j ∈ range (probe_length p), F (if fold_shift (probe_fold p) g = site_origin then j else probe_length p - 1 - j)
    split_ifs <;> simp [sum_range_reflect]
  rw [probeOf, map_sum, smul_sum, eq_comm, order]
  --> ⊢ ∑ j ∈ range (probe_length p), mirror_sign p g ^ a • ∑ c, probe_coeff p (mirror_leg p g j) a ↑c • (shift (numberedSite (probe_site p (mirror_leg p g j)))) (m c) = ∑ x ∈ range (probe_length p), (foldMap (probe_fold p) g) (∑ c, probe_coeff p x a ↑c • (shift (numberedSite (probe_site p x))) (m c))
  refine sum_congr rfl fun j hj => ?_
  --> j : ℕ;  hj : j ∈ range (probe_length p)
  --> ⊢ … = (foldMap (probe_fold p) g) (∑ c, probe_coeff p j a ↑c • (shift (numberedSite (probe_site p j))) (m c))
  rw [mem_range] at hj
  --> hj : j < probe_length p
  have site : numberedSite (probe_site p (mirror_leg p g j)) =
      foldSite (probe_fold p) g (numberedSite (probe_site p j)) := by
    obtain ⟨-, -, -, near, eq⟩ := (h.mirrors p hp).2 g hg j hj
    --> near : site_distance (fold_shift (probe_fold p) g) + site_distance (probe_site p j) < site_reach
    --> eq : fold_shift (probe_fold p) g + turn_site (fold_turn (probe_fold p) g) (probe_site p j) - site_origin = probe_site p (mirror_leg p g j)
    exact eq ▸ h.toFoldFacts.foldSite_eq (h.mirrors p hp).1 hg
      (h.sites p (hp.trans_le h.unions.2) j hj).1 near
  simpa [site, foldSite, foldMap, turn_shift, hm _ ht _,
    smul_sum, smul_smul, ← (h.turn_coeff hp hg).2 j hj a ha, sum_smul] using sum_comm

theorem foldMap_probed (hy : IsSymmetric y) (ha : a < 2) :
    foldMap (probe_fold p) g (probed y p a) = mirror_sign p g ^ a • probed y p a := by
  rw [probed, stretch, h.toFoldFacts.foldMap_scaleJets_card (h.mirrors p hp).1 hg,
    h.foldMap_probeOf hp hg hy ha, map_smul]

variable (hℓ : IsSymmetric linearPart)
include hℓ

/-- It does the same to the probe's frame. A guided probe's second form need not be symmetric. -/
theorem foldMap_probeFrame (k : Fin 2) (plain : k * probe_guided p = 0) :
    foldMap (probe_fold p) g (probeFrame p k) = mirror_sign p g ^ k.1 • probeFrame p k := by
  have lt := hp.trans_le h.unions.2
  --> lt : p < probe_count
  obtain ⟨-, width, height⟩ := h.sizes p lt
  --> width : 0 < probe_width p;  height : 0 < probe_height p
  have first : foldMap (probe_fold p) g (probeFrame p 0) = probeFrame p 0 := by
    simpa [h.probeOf_linearPart lt, h.linear_zero lt, smul_right_inj width.ne'] using
      h.foldMap_probeOf hp hg hℓ two_pos
  obtain rfl | rfl : k = 0 ∨ k = 1 := by omega
  --> ⊢ (foldMap (probe_fold p) g) (probeFrame p 0) = mirror_sign p g ^ ↑0 • probeFrame p 0
  · simpa
  --> ⊢ (foldMap (probe_fold p) g) (probeFrame p 1) = mirror_sign p g ^ ↑1 • probeFrame p 1
  have second := h.foldMap_probeOf hp hg hℓ one_lt_two
  --> second : (foldMap (probe_fold p) g) (probeOf linearPart p 1) = mirror_sign p g ^ 1 • probeOf linearPart p 1
  have shear := h.toFoldFacts.mean_foldMap (h.mirrors p hp).1 hg
    (probeFrame p 0 * probeOf linearPart p 1)
  --> shear : mean ((foldMap (probe_fold p) g) (probeFrame p 0 * probeOf linearPart p 1)) = mean (probeFrame p 0 * probeOf linearPart p 1)
  rw [map_mul, first, second] at shear
  --> shear : mean (probeFrame p 0 * mirror_sign p g ^ 1 • probeOf linearPart p 1) = …
  rw [h.probeOf_linearPart (a := 1) lt plain, h.linear_one lt] at second shear
  --> second : (foldMap (probe_fold p) g) (probe_height p • probeFrame p 1 + probe_shear p • probeFrame p 0) = mirror_sign p g ^ 1 • (probe_height p • probeFrame p 1 + probe_shear p • probeFrame p 0)
  --> shear : mean (probeFrame p 0 * mirror_sign p g ^ 1 • (probe_height p • probeFrame p 1 + probe_shear p • probeFrame p 0)) = mean (probeFrame p 0 * (probe_height p • probeFrame p 1 + probe_shear p • probeFrame p 0))
  replace shear : mirror_sign p g * probe_shear p = probe_shear p := by
    simpa [mul_add, (h.isFrame lt).mean_mul] using shear
  refine smul_right_injective _ height.ne' ?_
  --> ⊢ (fun x => probe_height p • x) ((foldMap (probe_fold p) g) (probeFrame p 1)) = (fun x => probe_height p • x) (mirror_sign p g ^ ↑1 • probeFrame p 1)
  simpa [first, smul_smul, shear, mul_comm (probe_height p)] using second

theorem foldMap_tiltCoeff (k : Fin 2) (plain : k * probe_guided p = 0) (n : ℕ) (P) :
    foldMap (probe_fold p) g (tiltCoeff (slopes (probeFrame p k)) n P) =
      (mirror_sign p g ^ k.1) ^ n •
        tiltCoeff (slopes (probeFrame p k)) n (foldMap (probe_fold p) g P) :=
  map_tiltCoeff (foldMap_X_mem _ _) (h.toFoldFacts.mean_foldMap (h.mirrors p hp).1 hg)
    (h.foldMap_probeFrame hp hg hℓ k plain) n P

omit hp hg in
/-- **The polynomial of a fourth moment** is symmetric, up to its sign. -/
theorem foldMap_fourthOf (hy : IsSymmetric y) {f : ℕ} (hf : f < fourth_count)
    (hg : g < fold_order (probe_fold (fourth_probe f))) :
    foldMap (probe_fold (fourth_probe f)) g (fourthOf y f) =
      mirror_sign (fourth_probe f) g ^ fourth_axis f • fourthOf y f := by
  obtain ⟨hp, axis⟩ := h.folded f hf
  --> hp : fourth_probe f < union_count;  axis : fourth_axis f < 2
  have first (p t) : probeTilt p t 0 = t • slopes (probeFrame p 0) :=
    funext (by simp [← slopes_probeFrame, slopes])
  rw [fourthOf, first, map_tilt (by simpa using h.foldMap_tiltCoeff hp hg hℓ 0),
    h.foldMap_probed hp hg hy axis, map_smul]

end MirrorFacts

end Jellium.Flow

end Flow.MirrorFacts

section Flow.Span

/-! # Two searches by bisection

The certificate has no floor function, and its tables are rectangular. It gets round both by
bisection.

A *span* is a table of lists with different lengths, which lie end to end. -/

open Numerics

namespace Jellium.Flow

/-- The first gives the floor, within its range. -/
theorem whole_search_eq (x : ℝ) (k : ℕ) : whole_search x 0 (2 ^ k) = min ⌊x⌋₊ (2 * 2 ^ k - 1) := by
  suffices ∀ k low, whole_search x low (2 ^ k / 2) = max low (min ⌊x⌋₊ (low + 2 ^ k - 1)) by
    --> this : ∀ (k low : ℕ), whole_search x low (2 ^ k / 2) = max low (min ⌊x⌋₊ (low + 2 ^ k - 1))
    simpa [pow_succ'] using this (k + 1) 0
  intro k low
  --> low : ℕ
  induction k generalizing low with rw [whole_search]
  --> ⊢ (if 2 ^ 0 / 2 = 0 then low else whole_search x (if x < ↑(low + 2 ^ 0 / 2) then low else low + 2 ^ 0 / 2) (2 ^ 0 / 2 / 2)) = max low (min ⌊x⌋₊ (low + 2 ^ 0 - 1))
  | zero => simp
  | succ k ih =>
    --> ih : ∀ (low : ℕ), whole_search x low (2 ^ k / 2) = max low (min ⌊x⌋₊ (low + 2 ^ k - 1))
    --> ⊢ (if 2 ^ (k + 1) / 2 = 0 then low else whole_search x (if x < ↑(low + 2 ^ (k + 1) / 2) then low else low + 2 ^ (k + 1) / 2) (2 ^ (k + 1) / 2 / 2)) = max low (min ⌊x⌋₊ (low + 2 ^ (k + 1) - 1))
    have pos := k.two_pow_pos
    --> pos : 0 < 2 ^ k
    simp only [pow_succ', Nat.mul_div_cancel_left _ two_pos, ih,
      ← Nat.floor_lt' (n := low + 2 ^ k) (by omega)]
    --> ⊢ (if 2 ^ k = 0 then low else max (if ⌊x⌋₊ < low + 2 ^ k then low else low + 2 ^ k) (min ⌊x⌋₊ ((if ⌊x⌋₊ < low + 2 ^ k then low else low + 2 ^ k) + 2 ^ k - 1))) = max low (min ⌊x⌋₊ (low + 2 * 2 ^ k - 1))
    split_ifs <;> omega

/-- Of some lists that follow one another, it finds the one that owns an entry. -/
theorem span_owner_eq {kind j k n : ℕ} (hj : j < n) (hk : k < span_length kind j) :
    span_owner kind (span_start kind j + k) 0 n = j := by
  have step (j) : span_start kind (j + 1) = span_start kind j + span_length kind j := by
    rw [span_start]
    --> ⊢ (if j + 1 = 0 then 0 else span_start kind (j + 1 - 1) + span_length kind (j + 1 - 1)) = …
    simp
  have mono : Monotone (span_start kind) := monotone_nat_of_le_succ (by simp [step])
  have side (a) : span_start kind a ≤ span_start kind j + k ↔ a ≤ j :=
    ⟨fun le => Nat.le_of_lt_add_one (mono.reflect_lt (by grind only)),
      fun le => le_add_right (mono le)⟩
  suffices ∀ a, a ≤ j ∧ j < a + n → span_owner kind (span_start kind j + k) a n = j from
    this 0 (by omega)
  intro a
  --> a : ℕ
  clear * - side
  fun_induction span_owner <;> grind

end Jellium.Flow

end Flow.Span

section Flow.Wide

/-! # Numbers with a fixed point

Nearly all the certificate's time goes into sums of products, and it is far faster with whole
numbers than with reals. A *wide* number fills a machine word. A *code* is shorter, so that one
lookup can fetch two of them.

Here and later, `under` is a whole number by which we divide. It gathers a unit and the factorials
of a diagram, so that one division serves for them all. -/

open Numerics

namespace Jellium.Flow

variable {a b s t offset under : ℕ} {x y : ℝ}

theorem cast_div_near (a b : ℕ) : (a / b : ℕ) ≤ (a / b : ℝ) ∧ (a / b : ℝ) < (a / b : ℕ) + 1 :=
  (Nat.floor_eq_iff (by positivity)).1 (Nat.floor_div_eq_div a b)

theorem abs_mul_sub_mul_le {s t e : ℝ} (hx : |x - s| ≤ e) (hy : |y - t| ≤ e) :
    |x * y - s * t| ≤ e * (|s| + |t| + e) := by
  have := (abs_nonneg _).trans hx
  --> this : 0 ≤ e
  rw [show x * y - s * t = s * (y - t) + t * (x - s) + (x - s) * (y - t) by ring]
  --> ⊢ |s * (y - t) + t * (x - s) + (x - s) * (y - t)| ≤ e * (|s| + |t| + e)
  grw [abs_add_three, abs_mul, abs_mul, abs_mul, hx, hy]
  --> ⊢ |s| * e + |t| * e + e * e ≤ e * (|s| + |t| + e)
  exact le_of_eq (by ring)

theorem abs_sum_sub_sum_le {ι : Type*} {S : Finset ι} {x c r : ι → ℝ}
    (h : ∀ i ∈ S, |x i - c i| ≤ r i) : |∑ i ∈ S, x i - ∑ i ∈ S, c i| ≤ ∑ i ∈ S, r i :=
  dist_sum_sum_le_of_le S (f := x) (a := c) h

/-! ## Signed numbers -/

/-- The last bit is the sign, and the others are the size. -/
theorem signed_value_eq : signed_value s = (-1) ^ s * (s / 2 : ℕ) := by
  simp [signed_value, neg_one_pow_eq_ite, Nat.even_iff]

theorem abs_signed_value : |signed_value s| = (s / 2 : ℕ) := by simp [signed_value_eq]

theorem signed_sub_eq : signed_value (signed_sub a b) = a - b := by
  obtain lt | le := lt_or_ge a b
  --> lt : a < b
  · simp [signed_value, signed_sub, lt, lt.le, Nat.mul_add_div]
  --> le : b ≤ a
  · simp [signed_value, signed_sub, le, le.not_gt]

/-- Rounding a real number loses at most one unit, unless it overflows. -/
theorem signed_near_spec (lt : signed_near x + 2 < 2 ^ 63) :
    |2 ^ 62 * x - signed_value (signed_near x)| ≤ 1 := by
  have search {y : ℝ} (k) (inside : 0 < ⌊y + (2 ^ k : ℕ) + 1 / 3⌋₊ ∧
      ⌊y + (2 ^ k : ℕ) + 1 / 3⌋₊ < 2 * 2 ^ k) :
      |y - (whole_search (y + (2 ^ k : ℕ) + 1 / 3) 0 (2 ^ k) - (2 ^ k : ℕ))| ≤ 1 := by
    rw [whole_search_eq, min_eq_left (by omega), abs_le]
    --> ⊢ -1 ≤ y - (↑⌊y + ↑(2 ^ k) + 1 / 3⌋₊ - ↑(2 ^ k)) ∧ y - (↑⌊y + ↑(2 ^ k) + 1 / 3⌋₊ - ↑(2 ^ k)) ≤ 1
    constructor <;> linarith [(Nat.floor_eq_iff' inside.1.ne').1 rfl]
  simp only [signed_near, signed_sub_eq, show (0x4000000000000000 : ℝ) = 2 ^ 62 by norm_num,
    show 0x4000000000000000 = 2 ^ 62 ∧ 0x1000000000000 = 2 ^ 48 by simp] at lt ⊢
  --> lt : signed_sub (whole_search (2 ^ 62 * x + ↑(if |x| < 6e-5 then 2 ^ 48 else 2 ^ 62) + 1 / 3) 0 (if |x| < 6e-5 then 2 ^ 48 else 2 ^ 62)) (if |x| < 6e-5 then 2 ^ 48 else 2 ^ 62) + 2 < 2 ^ 63
  --> ⊢ |2 ^ 62 * x - (↑(whole_search (2 ^ 62 * x + ↑(if |x| < 6e-5 then 2 ^ 48 else 2 ^ 62) + 1 / 3) 0 (if |x| < 6e-5 then 2 ^ 48 else 2 ^ 62)) - ↑(if |x| < 6e-5 then 2 ^ 48 else 2 ^ 62))| ≤ 1
  split_ifs at lt ⊢ with small <;> apply search
  --> small : |x| < 6e-5
  --> lt : signed_sub (whole_search (2 ^ 62 * x + ↑(2 ^ 48) + 1 / 3) 0 (2 ^ 48)) (2 ^ 48) + 2 < 2 ^ 63
  --> ⊢ 0 < ⌊2 ^ 62 * x + ↑(2 ^ 48) + 1 / 3⌋₊ ∧ ⌊2 ^ 62 * x + ↑(2 ^ 48) + 1 / 3⌋₊ < 2 * 2 ^ 48
  · rw [Nat.floor_pos, Nat.floor_lt' (by simp)]
    --> ⊢ 1 ≤ 2 ^ 62 * x + ↑(2 ^ 48) + 1 / 3 ∧ 2 ^ 62 * x + ↑(2 ^ 48) + 1 / 3 < ↑(2 * 2 ^ 48)
    push_cast
    --> ⊢ 1 ≤ 2 ^ 62 * x + 281474976710656 + 1 / 3 ∧ 2 ^ 62 * x + 281474976710656 + 1 / 3 < 562949953421312
    constructor <;> linarith [abs_lt.1 small]
  --> small : ¬|x| < 6e-5
  --> lt : signed_sub (whole_search (2 ^ 62 * x + ↑(2 ^ 62) + 1 / 3) 0 (2 ^ 62)) (2 ^ 62) + 2 < 2 ^ 63
  --> ⊢ 0 < ⌊2 ^ 62 * x + ↑(2 ^ 62) + 1 / 3⌋₊ ∧ ⌊2 ^ 62 * x + ↑(2 ^ 62) + 1 / 3⌋₊ < 2 * 2 ^ 62
  · rw [whole_search_eq, signed_sub] at lt
    --> lt : (if min ⌊2 ^ 62 * x + ↑(2 ^ 62) + 1 / 3⌋₊ (2 * 2 ^ 62 - 1) < 2 ^ 62 then 2 * (2 ^ 62 - min ⌊2 ^ 62 * x + ↑(2 ^ 62) + 1 / 3⌋₊ (2 * 2 ^ 62 - 1)) + 1 else 2 * (min ⌊2 ^ 62 * x + ↑(2 ^ 62) + 1 / 3⌋₊ (2 * 2 ^ 62 - 1) - 2 ^ 62)) + 2 < 2 ^ 63
    split_ifs at lt <;> omega

/-- We multiply by halves of words, and drop the lower word. -/
theorem signed_times_spec (s t : ℕ) : signed_times s t % 2 = (s + t) % 2 ∧
    2 ^ 64 * (signed_times s t / 2) ≤ s * t ∧ s * t ≤ 2 ^ 64 * (signed_times s t / 2 + 2) := by
  have split (k) : s * t =
      k ^ 2 * (s / k * (t / k)) + k * (s / k * (t % k) + t / k * (s % k)) + s % k * (t % k) := by
    conv_lhs => rw [← s.div_add_mod k, ← t.div_add_mod k]
    --> ⊢ (k * (s / k) + s % k) * (k * (t / k) + t % k) = …
    ring
  have low := Nat.mul_lt_mul'' (s.mod_lt (y := 0x100000000) (by simp))
    (t.mod_lt (y := 0x100000000) (by simp))
  --> low : s % 4294967296 * (t % 4294967296) < 4294967296 * 4294967296
  rw [split 0x100000000, signed_times]
  omega

/-- So a product is off by at most two units. -/
theorem signed_times_near (hs : s < 2 ^ 63) (ht : t < 2 ^ 63) :
    |signed_value s * signed_value t / 2 ^ 62 - signed_value (signed_times s t)| ≤ 2 := by
  obtain ⟨sign, bounds⟩ := signed_times_spec s t
  --> sign : signed_times s t % 2 = (s + t) % 2
  --> bounds : 2 ^ 64 * (signed_times s t / 2) ≤ s * t ∧ s * t ≤ 2 ^ 64 * (signed_times s t / 2 + 2)
  simp only [signed_value_eq]
  --> ⊢ |(-1) ^ s * ↑(s / 2) * ((-1) ^ t * ↑(t / 2)) / 2 ^ 62 - (-1) ^ signed_times s t * ↑(signed_times s t / 2)| ≤ 2
  rw [neg_one_pow_eq_pow_mod_two (signed_times s t), sign, ← neg_one_pow_eq_pow_mod_two,
    mul_mul_mul_comm, ← pow_add, mul_div_assoc, ← mul_sub, abs_mul, abs_neg_one_pow, one_mul]
  --> ⊢ |↑(s / 2) * ↑(t / 2) / 2 ^ 62 - ↑(signed_times s t / 2)| ≤ 2
  have low := Nat.mul_le_mul (s.mul_div_le 2) (t.mul_div_le 2)
  --> low : 2 * (s / 2) * (2 * (t / 2)) ≤ s * t
  have high : s * t ≤ (2 * (s / 2) + 1) * (2 * (t / 2) + 1) := by gcongr <;> omega
  have small : s / 2 + t / 2 + 1 ≤ 2 ^ 63 := by omega
  generalize s / 2 = a, t / 2 = b, signed_times s t / 2 = c at *
  --> a b c : ℕ;  bounds : 2 ^ 64 * c ≤ s * t ∧ s * t ≤ 2 ^ 64 * (c + 2);  low : 2 * a * (2 * b) ≤ s * t
  --> high : s * t ≤ (2 * a + 1) * (2 * b + 1);  small : a + b + 1 ≤ 2 ^ 63  ⊢ |↑a * ↑b / 2 ^ 62 - ↑c| ≤ 2
  rify at bounds low high small
  --> bounds : 2 ^ 64 * ↑c ≤ ↑s * ↑t ∧ ↑s * ↑t ≤ 2 ^ 64 * (↑c + 2);  low : 2 * ↑a * (2 * ↑b) ≤ ↑s * ↑t
  --> high : ↑s * ↑t ≤ (2 * ↑a + 1) * (2 * ↑b + 1);  small : ↑a + ↑b + 1 ≤ 2 ^ 63
  exact abs_le.2 ⟨by linarith, by linarith⟩

/-- A code is the nearest whole number to a quotient, plus an offset. -/
theorem signed_code_near (pos : 0 < under) (room : (s / 2 + under / 2) / under ≤ offset) :
    letI code : ℝ := signed_code offset under s - offset
    |code| = ((s / 2 + under / 2) / under : ℕ) ∧ |signed_value s / under - code| ≤ 1 / 2 := by
  simp only [signed_code, signed_value]
  --> ⊢ |↑(if s % 2 = 0 then offset + (s / 2 + under / 2) / under else offset - (s / 2 + under / 2) / under) - ↑offset| = ↑((s / 2 + under / 2) / under) ∧ |(if s % 2 = 0 then ↑(s / 2) else -↑(s / 2)) / ↑under - (↑(if s % 2 = 0 then offset + (s / 2 + under / 2) / under else offset - (s / 2 + under / 2) / under) - ↑offset)| ≤ 1 / 2
  generalize s / 2 = a at *
  --> a : ℕ;  room : (a + under / 2) / under ≤ offset
  --> ⊢ |↑(if s % 2 = 0 then offset + (a + under / 2) / under else offset - (a + under / 2) / under) - ↑offset| = ↑((a + under / 2) / under) ∧ |(if s % 2 = 0 then ↑a else -↑a) / ↑under - (↑(if s % 2 = 0 then offset + (a + under / 2) / under else offset - (a + under / 2) / under) - ↑offset)| ≤ 1 / 2
  generalize eq : (a + under / 2) / under = k at *
  --> k : ℕ;  eq : (a + under / 2) / under = k;  room : k ≤ offset
  --> ⊢ |↑(if s % 2 = 0 then offset + k else offset - k) - ↑offset| = ↑k ∧ |… - (↑(if s % 2 = 0 then offset + k else offset - k) - ↑offset)| ≤ 1 / 2
  have near : |(a / under - k : ℝ)| ≤ 1 / 2 := by
    rw [Nat.div_eq_iff pos] at eq
    --> eq : k * under ≤ a + under / 2 ∧ a + under / 2 ≤ k * under + under - 1
    have : 2 * a ≤ 2 * (k * under) + under ∧ 2 * (k * under) ≤ 2 * a + under := by omega
    rify at this pos
    --> this : 2 * ↑a ≤ 2 * (↑k * ↑under) + ↑under ∧ 2 * (↑k * ↑under) ≤ 2 * ↑a + ↑under;  pos : 0 < ↑under
    rw [div_sub' pos.ne', abs_div, Nat.abs_cast, div_le_iff₀ pos]
    --> ⊢ |↑a - ↑under * ↑k| ≤ 1 / 2 * ↑under
    exact abs_le.2 ⟨by linarith, by linarith⟩
  split_ifs
  --> h✝ : s % 2 = 0  ⊢ |↑(offset + k) - ↑offset| = ↑k ∧ |↑a / ↑under - (↑(offset + k) - ↑offset)| ≤ 1 / 2
  · simpa using near
  --> h✝ : ¬s % 2 = 0
  --> ⊢ |↑(offset - k) - ↑offset| = ↑k ∧ |-↑a / ↑under - (↑(offset - k) - ↑offset)| ≤ 1 / 2
  · simpa [room, neg_div, neg_add_eq_sub, abs_sub_comm (k : ℝ)] using near

/-! ## Wide numbers and codes -/

/-- The signed number `s` stands for `x`. -/
structure Wide (s : ℕ) (x : ℝ) : Prop where
  lt : s < 0x7e00000000000000
  near : |2 ^ 62 * x - signed_value s| ≤ 1

theorem wide_zero : Wide 0 0 := ⟨by simp, by simp [signed_value]⟩

theorem wide_near (lt : signed_near x < 0x7e00000000000000) : Wide (signed_near x) x :=
  ⟨lt, signed_near_spec (by omega)⟩

/-- The product of two wide numbers, with their own errors. -/
theorem Wide.times (hx : Wide s x) (hy : Wide t y) :
    |2 ^ 62 * (x * y) - signed_value (signed_times s t)| ≤ 4 := by
  have rounded := signed_times_near (hx.lt.trans (by simp)) (hy.lt.trans (by simp))
  --> rounded : |signed_value s * signed_value t / 2 ^ 62 - signed_value (signed_times s t)| ≤ 2
  have near := abs_mul_sub_mul_le hx.near hy.near
  --> near : |2 ^ 62 * x * (2 ^ 62 * y) - signed_value s * signed_value t| ≤ 1 * (|signed_value s| + |signed_value t| + 1)
  have : ((s / 2 : ℕ) + (t / 2 : ℕ) + 1 : ℝ) ≤ 2 ^ 63 := mod_cast by grind only [hx.lt, hy.lt]
  simp only [abs_signed_value, abs_le] at rounded near ⊢
  --> rounded : -2 ≤ … ∧ signed_value s * signed_value t / 2 ^ 62 - signed_value (signed_times s t) ≤ 2
  --> near : -(1 * (↑(s / 2) + ↑(t / 2) + 1)) ≤ … ∧ 2 ^ 62 * x * (2 ^ 62 * y) - signed_value s * signed_value t ≤ 1 * (↑(s / 2) + ↑(t / 2) + 1)
  --> ⊢ -4 ≤ … ∧ 2 ^ 62 * (x * y) - signed_value (signed_times s t) ≤ 4
  constructor <;> linarith

/-- The `code` stands for `x` more than the `offset`. -/
structure Codes (offset code : ℕ) (x : ℝ) : Prop where
  small : |(code - offset : ℝ)| ≤ 255 / 256 * offset
  near : |x - (code - offset)| ≤ 0.501

/-- A wide number that is small enough can be shortened to a code. -/
theorem Wide.codes (h : Wide s x) {n : ℕ} (large : 1000 ≤ under) (le : s ≤ 510 * n * under) :
    Codes (256 * n) (signed_code (256 * n) under s) (2 ^ 62 * x / under) := by
  have size : (s / 2 + under / 2) / under ≤ 255 * n := Nat.le_of_lt_succ <|
    Nat.div_lt_of_lt_mul (by grind only)
  obtain ⟨eq, near⟩ := signed_code_near (offset := 256 * n) (by omega) (size.trans (by omega))
  --> eq : |↑(signed_code (256 * n) under s) - ↑(256 * n)| = ↑((s / 2 + under / 2) / under)
  --> near : |signed_value s / ↑under - (↑(signed_code (256 * n) under s) - ↑(256 * n))| ≤ 1 / 2
  constructor
  --> ⊢ |↑(signed_code (256 * n) under s) - ↑(256 * n)| ≤ 255 / 256 * ↑(256 * n)
  · grw [eq, size]
    --> ⊢ ↑(255 * n) ≤ 255 / 256 * ↑(256 * n)
    push_cast
    --> ⊢ 255 * ↑n ≤ 255 / 256 * (256 * ↑n)
    linarith
  --> ⊢ |2 ^ 62 * x / ↑under - (↑(signed_code (256 * n) under s) - ↑(256 * n))| ≤ 0.501
  · grw [abs_sub_le _ (signed_value s / under), near, ← sub_div, abs_div, h.near, Nat.abs_cast,
      ← large]
    --> ⊢ 1 / ↑1000 + 1 / 2 ≤ 0.501
    norm_num

theorem Codes.lt (h : Codes offset s x) (pos : 0 < offset := by simp) : s < 2 * offset := by
  rify at pos ⊢
  --> pos : 0 < ↑offset  ⊢ ↑s < 2 * ↑offset
  linarith [abs_le.1 h.small]

/-- The dot product of two pairs of codes, plus enough to keep it positive. -/
def codeDot (offset s t a b : ℕ) : ℕ := s * t + a * b + 4 * offset ^ 2 - offset * (s + t + a + b)

theorem cast_codeDot (le : s ≤ 2 * offset ∧ t ≤ 2 * offset ∧ a ≤ 2 * offset ∧ b ≤ 2 * offset) :
    (codeDot offset s t a b - 2 * offset ^ 2 : ℝ) =
      (s - offset) * (t - offset) + (a - offset) * (b - offset) := by
  rw [codeDot, Nat.cast_sub (by nlinarith [Nat.zero_le (s * t + a * b)])]
  --> ⊢ ↑(s * t + a * b + 4 * offset ^ 2) - ↑(offset * (s + t + a + b)) - 2 * ↑offset ^ 2 = …
  push_cast
  --> ⊢ ↑s * ↑t + ↑a * ↑b + 4 * ↑offset ^ 2 - ↑offset * (↑s + ↑t + ↑a + ↑b) - 2 * ↑offset ^ 2 = …
  ring

/-- The size and the error of that dot product. -/
theorem Codes.dot {x' y' : ℝ} (hs : Codes offset s x) (ht : Codes offset t y)
    (ha : Codes offset a x') (hb : Codes offset b y') (large : 1000 ≤ offset := by simp) :
    letI dot : ℝ := codeDot offset s t a b - 2 * offset ^ 2
    |dot| ≤ 1.99 * offset ^ 2 ∧ |x * y + x' * y' - dot| ≤ 1.998 * offset := by
  have le {s x} (h : Codes offset s x) := (h.lt (by omega)).le
  --> le : ∀ {s : ℕ} {x : ℝ}, Codes offset s x → s ≤ 2 * offset
  rw [cast_codeDot ⟨le hs, le ht, le ha, le hb⟩, add_sub_add_comm]
  --> ⊢ |(↑s - ↑offset) * (↑t - ↑offset) + (↑a - ↑offset) * (↑b - ↑offset)| ≤ 1.99 * ↑offset ^ 2 ∧ |x * y - (↑s - ↑offset) * (↑t - ↑offset) + (x' * y' - (↑a - ↑offset) * (↑b - ↑offset))| ≤ 1.998 * ↑offset
  grw [abs_add_le, abs_add_le, abs_mul, abs_mul, abs_mul_sub_mul_le hs.near ht.near,
    abs_mul_sub_mul_le ha.near hb.near, hs.small, ht.small, ha.small, hb.small]
  --> ⊢ 255 / 256 * ↑offset * (255 / 256 * ↑offset) + 255 / 256 * ↑offset * (255 / 256 * ↑offset) ≤ 1.99 * ↑offset ^ 2 ∧ 0.501 * (255 / 256 * ↑offset + 255 / 256 * ↑offset + 0.501) + 0.501 * (255 / 256 * ↑offset + 255 / 256 * ↑offset + 0.501) ≤ 1.998 * ↑offset
  rify at large
  --> large : 1000 ≤ ↑offset
  constructor <;> nlinarith only [large]

end Jellium.Flow

end Flow.Wide

section Flow.RoughFacts

/-! # The derivatives of the legs, in whole numbers

Each derivative is a sum of products with the one before. While all numbers stay below one, their
errors simply add. So one count of the terms bounds them for every probe. -/

open Numerics Finset

namespace Jellium.Flow

variable {p n l k a b s t offset under : ℕ} {x y : ℝ} {c : Fin lattice_dim}

/-- The signed number `s` stands for `x` up to the `error`, and neither can exceed one. -/
structure Rough (s error : ℕ) (x : ℝ) : Prop where
  lt : s + 2 * error < 2 ^ 63
  near : |2 ^ 62 * x - signed_value s| ≤ (error : ℝ)

theorem rough_near (lt : signed_near x + 2 < 2 ^ 63) : Rough (signed_near x) 1 x :=
  ⟨lt, mod_cast signed_near_spec lt⟩

namespace Rough

theorem flip (h : Rough s a x) (n : ℕ) : Rough (signed_flip n s) a ((-1) ^ n * x) := by
  have eq : signed_value (signed_flip n s) = (-1) ^ n * signed_value s := by
    rw [signed_value_eq, signed_value_eq, ← mul_assoc, ← pow_add, neg_one_pow_eq_pow_mod_two,
      neg_one_pow_eq_pow_mod_two (n + s), signed_flip]
    --> ⊢ (-1) ^ ((2 * (s / 2) + (s + n) % 2) % 2) * ↑((2 * (s / 2) + (s + n) % 2) / 2) = (-1) ^ ((n + s) % 2) * ↑(s / 2)
    congr 2 <;> omega
  refine ⟨by grind only [signed_flip, h.lt], ?_⟩
  --> ⊢ |2 ^ 62 * ((-1) ^ n * x) - signed_value (signed_flip n s)| ≤ ↑a
  rw [eq, mul_left_comm, ← mul_sub, abs_mul, abs_neg_one_pow, one_mul]
  --> ⊢ |2 ^ 62 * x - signed_value s| ≤ ↑a
  exact h.near

variable (hx : Rough s a x) (hy : Rough t b y)
include hx hy

theorem times_le : signed_times s t / 2 ≤ 2 ^ 62 := by
  have := (signed_times_spec s t).2.1.trans_lt
    (Nat.mul_lt_mul'' (le_self_add.trans_lt hx.lt) (le_self_add.trans_lt hy.lt))
  --> this : 2 ^ 64 * (signed_times s t / 2) < 2 ^ 63 * 2 ^ 63
  omega

/-- **The errors of two factors add.** -/
theorem times (room : 2 ^ 62 ≤ offset * under) :
    |2 ^ 62 * (x * y) / under - (signed_code offset under (signed_times s t) - offset)| ≤
      (a + b + 2 : ℝ) / under + 1 / 2 := by
  have pos : 0 < under := Nat.pos_of_lt_mul_left (a := 0) (lt_of_lt_of_le (by simp) room)
  have small {s a x} (h : Rough s a x) : |x| ≤ 1 ∧ |signed_value s / 2 ^ 62| ≤ 1 := by
    have : |signed_value s| + a ≤ 2 ^ 62 := abs_signed_value ▸ mod_cast by grind only [h.lt]
    grind only [h.near, abs, max_def]
  have code := (signed_code_near (s := signed_times s t) (offset := offset) pos <|
    Nat.le_of_lt_succ <| Nat.div_lt_of_lt_mul <| by grind only [hx.times_le hy]).2
  --> code : |signed_value (signed_times s t) / ↑under - (↑(signed_code offset under (signed_times s t)) - ↑offset)| ≤ 1 / 2
  grw [abs_sub_le _ (signed_value (signed_times s t) / under), code, ← sub_div, abs_div,
    Nat.abs_cast, abs_sub_le _ (signed_value s * signed_value t / 2 ^ 62),
    signed_times_near (le_self_add.trans_lt hx.lt) (le_self_add.trans_lt hy.lt),
    show 2 ^ 62 * (x * y) - signed_value s * signed_value t / 2 ^ 62 = y * (2 ^ 62 * x -
      signed_value s) + signed_value s / 2 ^ 62 * (2 ^ 62 * y - signed_value t) by ring,
    abs_add_le, abs_mul, abs_mul, hx.near, hy.near, (small hy).1, (small hx).2, one_mul, one_mul]

/-- A term of a derivative drops 13 bits, so that many of them can be added in one word. -/
theorem term : |2 ^ 62 * (x * y) - 8192 * (rough_term s t - 2 ^ 49)| ≤ (a + b + 4098 : ℝ) := by
  have eq : signed_code (2 ^ 49) 8192 (signed_times s t) = rough_term s t := by
    rw [signed_code, (signed_times_spec s t).1, signed_times, Nat.mul_add_div two_pos]
    --> ⊢ (if (s + t) % 2 = 0 then 2 ^ 49 + (s / 4294967296 * (t / 4294967296) + (s / 4294967296 * (t % 4294967296) + t / 4294967296 * (s % 4294967296)) / 4294967296 + (s + t) % 2 / 2 + 8192 / 2) / 8192 else 2 ^ 49 - (s / 4294967296 * (t / 4294967296) + (s / 4294967296 * (t % 4294967296) + t / 4294967296 * (s % 4294967296)) / 4294967296 + (s + t) % 2 / 2 + 8192 / 2) / 8192) = rough_term s t
    obtain sign | sign := (s + t).mod_two_eq_zero_or_one <;> simp [rough_term, sign]
    --> sign : (s + t) % 2 = 1
    --> ⊢ 562949953421312 - (… + 4096) / 8192 = 562949953421312 + (… + 4096) / 8192 - 2 * ((s / 4294967296 * (t / 4294967296) + (s / 4294967296 * (t % 4294967296) + t / 4294967296 * (s % 4294967296)) / 4294967296 + 4096) / 8192)
    omega
  have := eq ▸ abs_le.1 (hx.times hy (offset := 2 ^ 49) (under := 8192) le_rfl)
  --> this : -((↑a + ↑b + 2) / ↑8192 + 1 / 2) ≤ 2 ^ 62 * (x * y) / ↑8192 - (↑(rough_term s t) - ↑(2 ^ 49)) ∧ 2 ^ 62 * (x * y) / ↑8192 - (↑(rough_term s t) - ↑(2 ^ 49)) ≤ (↑a + ↑b + 2) / ↑8192 + 1 / 2
  push_cast at this
  --> this : -((↑a + ↑b + 2) / 8192 + 1 / 2) ≤ 2 ^ 62 * (x * y) / 8192 - (↑(rough_term s t) - 562949953421312) ∧ 2 ^ 62 * (x * y) / 8192 - (↑(rough_term s t) - 562949953421312) ≤ (↑a + ↑b + 2) / 8192 + 1 / 2
  exact abs_le.2 ⟨by linarith, by linarith⟩

/-- A term of Parseval's sum. -/
theorem weighted (pos : 0 < n) : |x * y / n -
    (signed_code 0x10000000000 (0x400000 * n) (signed_times s t) / 0x10000000000 - 1)| ≤
      (a + b + 0x200002 : ℕ) / 0x4000000000000000 := by
  have := hx.times hy (offset := 0x10000000000) (under := 0x400000 * n) (by omega)
  --> this : |2 ^ 62 * (x * y) / ↑(4194304 * n) - (↑(signed_code 1099511627776 (4194304 * n) (signed_times s t)) - ↑1099511627776)| ≤ (↑a + ↑b + 2) / ↑(4194304 * n) + 1 / 2
  simp only [Nat.cast_mul, div_mul_eq_div_div_swap, mul_div_assoc (2 ^ 62 : ℝ)] at this
  --> this : |2 ^ 62 * (x * y / ↑n / ↑4194304) - …| ≤ (↑a + ↑b + 2) / ↑n / ↑4194304 + 1 / 2
  grw [div_le_self (a := (a + b + 2 : ℝ)) (by positivity) (Nat.one_le_cast.2 pos), abs_le] at this
  --> this : -((↑a + ↑b + 2) / ↑4194304 + 1 / 2) ≤ … ∧ 2 ^ 62 * (x * y / ↑n / ↑4194304) - (↑(signed_code 1099511627776 (4194304 * n) (signed_times s t)) - ↑1099511627776) ≤ (↑a + ↑b + 2) / ↑4194304 + 1 / 2
  push_cast at this ⊢
  --> this : -((↑a + ↑b + 2) / 4194304 + 1 / 2) ≤ 2 ^ 62 * (x * y / ↑n / 4194304) - (… - 1099511627776) ∧ 2 ^ 62 * (x * y / ↑n / 4194304) - (… - 1099511627776) ≤ (↑a + ↑b + 2) / 4194304 + 1 / 2
  --> ⊢ … ≤ (↑a + ↑b + 2097154) / 4611686018427387904
  exact abs_le.2 ⟨by linarith, by linarith⟩

end Rough

/-- The certificate's derivative at monomial `k`, of the jets `K` of level `n`, along `D`. -/
noncomputable def roughStep (D K : ℕ → ℕ) (n k : ℕ) : ℕ :=
  letI row := graph_row (dict_graph 0 n) k
  letI term (word axis) := if word_entry word axis = 0 then 0x2000000000000
    else rough_term (D (2 * word_slot word + axis)) (K (word_entry word axis))
  rough_total (2 * row_length row)
    (∑ i ∈ range (row_length row), (term (row_word row i) 0 + term (row_word row i) 1))

/-- It is the sum of such terms, over all the steps from that monomial. -/
theorem roughStep_eq (D K : ℕ → ℕ) : signed_value (roughStep D K n k) =
    ∑ i ∈ range (leg_width n k), if leg_target n k i = 0 then 0 else (8192 : ℝ) *
      (rough_term (D (graph_variable (dict_graph 0 n) k i)) (K (leg_target n k i)) - 2 ^ 49) := by
  have total (n) (f : ℕ → ℕ) : signed_value (rough_total (2 * n) (∑ i ∈ range n, f i)) =
      ∑ i ∈ range n, 8192 * (f i - 2 ^ 50 : ℝ) := by
    rw [rough_total, signed_sub_eq, ← mul_sum, sum_sub_distrib, sum_const, card_range, nsmul_eq_mul]
    --> ⊢ ↑(8192 * (∑ i ∈ range n, f i - 562949953421312 * (2 * n))) - ↑(8192 * (562949953421312 * (2 * n) - ∑ i ∈ range n, f i)) = 8192 * (∑ x ∈ range n, ↑(f x) - ↑n * 2 ^ 50)
    norm_cast
    --> ⊢ Int.subNatNat … … = 8192 * Int.subNatNat (∑ i ∈ range n, f i) (n * 2 ^ 50)
    simp only [Int.subNatNat_eq_coe]
    --> ⊢ ↑… - ↑… = 8192 * (↑(∑ i ∈ range n, f i) - ↑(n * 2 ^ 50))
    omega
  rw [roughStep, total, leg_width, graph_width, sum_range_mul]
  refine sum_congr rfl fun i _ => ?_
  --> i : ℕ;  x✝ : i ∈ range (row_length (graph_row (dict_graph 0 n) k))  ⊢ (long)
  simp [sum_range_succ, leg_target, graph_variable, row_target, row_variable, Nat.mul_add_div]
  split_ifs <;> ring

/-- The assertion about the steps that those derivatives take. -/
structure RoughFacts : Prop extends LegFacts where
  steps : flow_degree ≤ 8 ∧ ∀ n < 8, ∀ k < dict_count 0 (n + 1), ∀ i < leg_width n k,
    leg_target n k i = 0 ∨ leg_target n k i < dict_count 0 n ∧
      (bend_uses (graph_variable (dict_graph 0 n) k i) ≠ 0 ∨
        n = 0 ∧ dict_degree 0 (leg_target n k i) = 1)

/-- **The rounded tables `K` of a leg's derivatives are close to exact ones.** -/
theorem RoughFacts.exists_tabulates (h : RoughFacts) (hp : p < probe_count)
    (j : Fin (probe_length p)) {D : ℕ → ℕ → ℕ} {K : ℕ → ℕ → ℕ → ℕ}
    (directions : ∀ a < 2, ∀ v, Rough (D a v) 1
      (if bend_uses v = 0 then 0 else leg_direction p a (v + 2 * probe_site p j - 2 * site_origin)))
    (zero : ∀ l k, K 0 l k = bend_wide (probe_stretched p) c k)
    (succ : ∀ n < 8, ∀ l k, K (n + 1) l k = roughStep (D (l - n)) (K n (min l n)) n k)
    (fits : ∀ n < 9, ∀ l < n + 1, ∀ k < dict_count 0 n, K n l k + 2 * bend_slack n k < 2 ^ 63)
    (lt : n < 9) : ∃ F, Tabulates p j c n F ∧ (∀ l k, n = 0 ∧ dict_degree 0 k = 1 → F l k = 0) ∧
      ∀ l < n + 1, ∀ k < dict_count 0 n,
        Rough (K n l k) (bend_slack n k) (F l k / bend_unit (probe_stretched p)) := by
  induction n with
  | zero =>
    --> lt : 0 < 9
    --> ⊢ ∃ F, Tabulates p (↑j) c 0 F ∧ (∀ (l k : ℕ), 0 = 0 ∧ dict_degree 0 k = 1 → F l k = 0) ∧ ∀ l < 0 + 1, ∀ k < dict_count 0 0, Rough (K 0 l k) (bend_slack 0 k) …
    refine ⟨_, h.tabulates_zero hp j, fun _ _ one => ite_eq_left one.2, fun l hl k hk => ?_⟩
    --> l : ℕ;  hl : l < 0 + 1;  k : ℕ;  hk : k < dict_count 0 0
    --> ⊢ Rough (K 0 l k) (bend_slack 0 k) (bend_jet (probe_stretched p) (↑c) k / bend_unit (probe_stretched p))
    have := fits 0 lt l hl k hk
    --> this : K 0 l k + 2 * bend_slack 0 k < 2 ^ 63
    rw [zero, bend_slack] at this ⊢
    --> this : (bend_wide (probe_stretched p) (↑c) k + 2 * if 0 = 0 then 1 else ∑ i ∈ range (leg_width (0 - 1) k), if leg_target (0 - 1) k i = 0 then 0 else bend_slack (0 - 1) (leg_target (0 - 1) k i) + 4099) < 2 ^ 63
    --> ⊢ Rough (bend_wide (probe_stretched p) (↑c) k) (if 0 = 0 then 1 else ∑ i ∈ range (leg_width (0 - 1) k), if leg_target (0 - 1) k i = 0 then 0 else bend_slack (0 - 1) (leg_target (0 - 1) k i) + 4099) …
    exact rough_near this
  | succ n ih =>
    --> ih : n < 9 → ∃ F, Tabulates p (↑j) c n F ∧ (∀ (l k : ℕ), n = 0 ∧ dict_degree 0 k = 1 → F l k = 0) ∧ ∀ l < n + 1, ∀ k < dict_count 0 n, Rough (K n l k) (bend_slack n k) (F l k / bend_unit (probe_stretched p))
    --> lt : n + 1 < 9
    --> ⊢ ∃ F, Tabulates p (↑j) c (n + 1) F ∧ (∀ (l k : ℕ), n + 1 = 0 ∧ dict_degree 0 k = 1 → F l k = 0) ∧ ∀ l < n + 1 + 1, ∀ k < dict_count 0 (n + 1), Rough (K (n + 1) l k) (bend_slack (n + 1) k) …
    obtain ⟨F, exact, linear, near⟩ := ih (by omega)
    --> F : ℕ → ℕ → ℝ;  exact : Tabulates p (↑j) c n F
    --> linear : ∀ (l k : ℕ), n = 0 ∧ dict_degree 0 k = 1 → F l k = 0
    --> near : ∀ l < n + 1, ∀ k < dict_count 0 n, Rough (K n l k) (bend_slack n k) (F l k / bend_unit (probe_stretched p))
    refine ⟨_, h.tabulates_succ hp j exact, by simp, fun l hl k hk => ⟨fits _ lt l hl k hk, ?_⟩⟩
    --> l : ℕ;  hl : l < n + 1 + 1;  k : ℕ;  hk : k < dict_count 0 (n + 1)
    --> ⊢ |2 ^ 62 * ((∑ i ∈ range (leg_width n k), (if leg_target n k i = 0 then 0 else leg_direction p (l - n) (leg_variable p (↑j) n k i)) * F (min l n) (leg_target n k i)) / bend_unit (probe_stretched p)) - signed_value (K (n + 1) l k)| ≤ ↑(bend_slack (n + 1) k)
    rw [succ n (by omega), roughStep_eq, bend_slack, ite_eq_right n.succ_ne_zero, sum_div, mul_sum,
      Nat.cast_sum, n.add_sub_cancel]
    --> ⊢ |∑ i ∈ range (leg_width n k), 2 ^ 62 * (… / bend_unit (probe_stretched p)) - ∑ i ∈ range (leg_width n k), if leg_target n k i = 0 then 0 else 8192 * (↑(rough_term (D (l - n) (graph_variable (dict_graph 0 n) k i)) (K n (min l n) (leg_target n k i))) - 2 ^ 49)| ≤ ∑ x ∈ range (leg_width n k), ↑(if leg_target n k x = 0 then 0 else bend_slack n (leg_target n k x) + 4099)
    refine abs_sum_sub_sum_le fun i hi => ?_
    --> i : ℕ;  hi : i ∈ range (leg_width n k)
    --> ⊢ |… - …| ≤ ↑(if leg_target n k i = 0 then 0 else bend_slack n (leg_target n k i) + 4099)
    split_ifs with none
    --> none : leg_target n k i = 0
    --> ⊢ |2 ^ 62 * (0 * F (min l n) (leg_target n k i) / bend_unit (probe_stretched p)) - 0| ≤ ↑0
    · simp
    --> none : ¬leg_target n k i = 0
    --> ⊢ |2 ^ 62 * (… * F (min l n) (leg_target n k i) / bend_unit (probe_stretched p)) - …| ≤ ↑(bend_slack n (leg_target n k i) + 4099)
    obtain ⟨found, used⟩ := (h.steps.2 n (by omega) k hk i (mem_range.1 hi)).resolve_left none
    --> found : leg_target n k i < dict_count 0 n
    --> used : bend_uses (graph_variable (dict_graph 0 n) k i) ≠ 0 ∨ n = 0 ∧ dict_degree 0 (leg_target n k i) = 1
    convert (directions (l - n) (by omega) _).term (near (min l n) (by omega) _ found) using 3
    --> ⊢ … = 2 ^ 62 * ((if bend_uses … = 0 then 0 else leg_direction p (l - n) (graph_variable (dict_graph 0 n) k i + 2 * probe_site p ↑j - 2 * site_origin)) * (F (min l n) (leg_target n k i) / bend_unit (probe_stretched p)))
    · obtain used | one := used
      --> used : bend_uses (graph_variable (dict_graph 0 n) k i) ≠ 0
      · rw [ite_eq_right used, mul_div_assoc, leg_variable]
      --> one : n = 0 ∧ dict_degree 0 (leg_target n k i) = 1
      · simp [linear _ _ one]
    --> ⊢ ↑(bend_slack n (leg_target n k i) + 4099) = ↑1 + ↑(bend_slack n (leg_target n k i)) + 4098
    · push_cast
      --> ⊢ ↑(bend_slack n (leg_target n k i)) + 4099 = 1 + ↑(bend_slack n (leg_target n k i)) + 4098
      ring

end Jellium.Flow

end Flow.RoughFacts

section Flow.SecondFacts

/-! # The first two moments of the probes from their certificate

The second moments are sums over pairs of legs, by Parseval's identity. Most probes are bonds, whose
two legs are each other's images, so that half of the work will do. -/

open Numerics Finset MvPolynomial Jellium.Crystal

namespace Jellium.Flow

variable {p i j k a l r : ℕ} {c : Fin lattice_dim} {μ : Multiset (Var lattice_dim)}
  {m : Fin lattice_dim → Poly lattice_dim}

/-- The assertions about the second moments. -/
structure SecondFacts : Prop extends RoughFacts where
  inversion : 6 < turn_total ∧
    ∀ k < lattice_dim, ∀ l < lattice_dim, turn_entry 6 k l = if k = l then -1 else 0
  inverted : ∀ n < 9, ∀ x < dict_count 0 n,
    bend_image x < dict_count 0 n ∧ bend_slack n (bend_image x) = bend_slack n x
  seconds : ∀ p < probe_count, probe_seconds p = 1
  tails : ∀ p < probe_count,
    probe_bond p = 0 ∨ 16 * (probe_tail p 0 + probe_tail p 1) ≤ probe_overlap p

/-- The inversion through the middle of a bond. -/
noncomputable abbrev bondMap (p : ℕ) :=
  invert (numberedSite (probe_site p 0) + numberedSite (probe_site p 1))

namespace SecondFacts

variable (h : SecondFacts)
include h

/-- The symmetry 6 is the inversion. -/
theorem turn_six : turnSite 6 = -.id _ ∧ turnMatrix 6 = -1 := by
  have eq : turnMatrix 6 = -1 := Matrix.ext fun k l => by
    --> k l : Fin lattice_dim  ⊢ turnMatrix 6 k l = (-1) k l
    by_cases k = l <;> simp [turnMatrix, h.inversion.2, Fin.val_inj, (h.axis_pos l).ne', *]
  exact ⟨AddMonoidHom.ext fun i => h.sitePos_injective <| WithLp.ofLp_injective _ <| by
    --> i : Site lattice_dim
    --> ⊢ ((sitePos crystal) ((turnSite 6) i)).ofLp = ((sitePos crystal) ((-AddMonoidHom.id (Site lattice_dim)) i)).ofLp
    simp [h.sitePos_turnSite h.inversion.1, eq, Matrix.neg_mulVec], eq⟩

theorem invert_shift (hm : IsSymmetric m) (i j) :
    invert i (shift j (m c)) = -shift (i - j) (m c) :=
  (h.turn_six.1 ▸ h.turn_six.2 ▸ hm 6 h.inversion.1).invert_shift c

theorem weight_eq (lt : legFind p j μ < dict_count 0 l) :
    (dict_factorial 0 (legFind p j μ) : ℝ)⁻¹ = lineWeight μ := by
  rw [(h.node_eq (h.lt_total 0) lt).2, lineWeight_map h.label_bijective.1]

/-- The table `bend_image` inverts a monomial's sites. -/
theorem image_eq (names : Names 0 k μ) :
    bend_image k = varFind 0 site_origin (μ.map fun v => (turnSite 6 v.1, v.2)) := by
  induction names with rw [bend_image]
  --> ⊢ (if 0 ≤ dict_parent 0 0 then 0 else dict_step 0 (bend_image (dict_parent 0 0)) (2 * turn_slot 6 (dict_last 0 0 / 2) + dict_last 0 0 % 2)) = varFind 0 site_origin (Multiset.map (fun v => ((turnSite 6) v.1, v.2)) 0)
  | zero => simp
  | cons _ older last near _ ih =>
    --> v✝ : Var lattice_dim;  lt✝ : k✝ < dict_count 0 0;  older : dict_parent 0 k✝ < k✝
    --> last : dict_last 0 k✝ = letter v✝;  near : Near 1 v✝.1 ∧ (v✝.2.1 = true → 0 / 4 = 1)
    --> rest✝ : Names 0 (dict_parent 0 k✝) μ✝
    --> ih : bend_image (dict_parent 0 k✝) = varFind 0 site_origin (Multiset.map (fun v => ((turnSite 6) v.1, v.2)) μ✝)
    --> ⊢ (if k✝ ≤ dict_parent 0 k✝ then 0 else dict_step 0 (bend_image (dict_parent 0 k✝)) (2 * turn_slot 6 (dict_last 0 k✝ / 2) + dict_last 0 k✝ % 2)) = varFind 0 site_origin (Multiset.map (fun v => ((turnSite 6) v.1, v.2)) (v✝ ::ₘ μ✝))
    rw [Multiset.map_cons, h.varFind_cons (h.lt_total 0),
      h.label_turn h.inversion.1 (h.near_mono near.1), mul_add, add_right_comm]
    --> ⊢ … = dict_step 0 (varFind 0 site_origin (Multiset.map (fun v => ((turnSite 6) v.1, v.2)) μ✝)) (2 * turn_slot 6 (slotNumber v✝.1 v✝.2.1) + ↑v✝.2.2 + 2 * site_origin - 2 * site_origin)
    simp [older.not_ge, ih, last, h.letter_div]

/-- The table `bend_width` gives a strip that contains them. -/
theorem le_width (names : Names 0 k μ) :
    ∀ v ∈ μ, 2 * |sitePos crystal v.1 (.cast h.sizes.1.symm 0)| ≤ bend_width k := by
  induction names with
  --> ⊢ ∀ v ∈ 0, 2 * |((sitePos crystal) v.1).ofLp (Fin.cast ⋯ 0)| ≤ bend_width 0
  | zero => simp
  | @cons _ v _ _ older last near _ ih =>
    --> v : Var lattice_dim;  lt✝ : k✝ < dict_count 0 0;  older : dict_parent 0 k✝ < k✝
    --> last : dict_last 0 k✝ = letter v;  near : Near 1 v.1 ∧ (v.2.1 = true → 0 / 4 = 1)
    --> rest✝ : Names 0 (dict_parent 0 k✝) μ✝
    --> ih : ∀ v ∈ μ✝, 2 * |((sitePos crystal) v.1).ofLp (Fin.cast ⋯ 0)| ≤ bend_width (dict_parent 0 k✝)
    --> ⊢ ∀ v_1 ∈ v ::ₘ μ✝, 2 * |((sitePos crystal) v_1.1).ofLp (Fin.cast ⋯ 0)| ≤ bend_width k✝
    rw [bend_width, ite_eq_right older.not_ge]
    --> ⊢ ∀ v_1 ∈ v ::ₘ μ✝, … ≤ max (2.001 * |site_position (dict_last 0 k✝ / 2) 0|) (bend_width (dict_parent 0 k✝))
    refine Multiset.forall_mem_cons.2 ⟨le_max_of_le_left ?_, (le_max_of_le_right <| ih · ·)⟩
    --> ⊢ 2 * |((sitePos crystal) v.1).ofLp (Fin.cast ⋯ 0)| ≤ 2.001 * |site_position (dict_last 0 k✝ / 2) 0|
    rw [← (h.numbered near.1).site_eq, ← site_position_eq]
    --> ⊢ 2 * |site_position (siteNumber v.1) ↑(Fin.cast ⋯ 0)| ≤ 2.001 * |site_position (dict_last 0 k✝ / 2) 0|
    gcongr ?_ * ?_ <;> norm_num [last, h.letter_div, slotNumber, mt near.2]

variable (hp : p < probe_count)

section Bond

variable (bond : probe_bond p ≠ 0)
include bond

/-- The two legs of a bond have opposite coefficients. -/
theorem of_bond : probe_length p = 2 ∧ probe_guided p = 0 ∧
    ∀ a (c : Fin lattice_dim), probe_coeff p 1 a c = -probe_coeff p 0 a c := by
  obtain ⟨two, sum, plain⟩ := (ite_ne_right_iff.1 bond).1
  --> two : probe_length p = 2;  sum : probe_arrow p 0 + probe_arrow p 1 = 2 * site_origin
  --> plain : probe_guided p = 0
  have opposite (l) (lt : l < 2) :
      site_position (probe_arrow p 1) l = -site_position (probe_arrow p 0) l := by
    simp [site_position_eq _ ⟨l, h.sizes.1 ▸ lt⟩, numberedSite_opposite sum]
  exact ⟨two, plain, fun _ c => by simp [probe_coeff, opposite, h.axis_lt c, ← neg_div, neg_ite]⟩

include hp

/-- The inversion exchanges their derivatives, since it preserves both directions. -/
theorem bondMap_legDeriv (hij : i + j = 1) :
    bondMap p (legDeriv p i c r) = -legDeriv p j c r := by
  obtain ⟨-, width, height⟩ := h.probes.sizes p hp
  --> width : 0 < probe_width p;  height : 0 < probe_height p
  have linear (a) : bondMap p (tableForm (probe_linear p a)) = tableForm (probe_linear p a) := by
    rw [← h.probes.probeOf_linearPart hp (by simp [h.of_bond bond])]
    --> ⊢ (bondMap p) (probeOf linearPart p a) = probeOf linearPart p a
    simp [probeOf, h.of_bond bond, sum_range_succ, h.invert_shift h.linearPart_symmetric, add_comm]
  have first : bondMap p (probeFrame p 0) = probeFrame p 0 := by
    simpa [h.probes.linear_zero hp, smul_right_inj width.ne'] using linear 0
  have frame : ∀ k, bondMap p (probeFrame p k) = (1 : ℝ) • probeFrame p k := by
    simpa [h.probes.linear_one hp, first, smul_right_inj height.ne'] using linear 1
  have tilts (k) := map_tiltCoeff invert_X_mem mean_invert (frame k)
  --> tilts : ∀ (k : Fin 2) (n : ℕ) (P : MvPolynomial (Var lattice_dim) ℝ), (invert (numberedSite (probe_site p 0) + numberedSite (probe_site p 1))) ((tiltCoeff (slopes (probeFrame p k)) n) P) = 1 ^ n • (tiltCoeff (slopes (probeFrame p k)) n) ((invert (numberedSite (probe_site p 0) + numberedSite (probe_site p 1))) P)
  simp only [slopes_eq_probeAxis, Fin.forall_fin_two, Fin.val_zero, Fin.val_one] at tilts
  --> tilts : (∀ (n : ℕ) (P : MvPolynomial (Var lattice_dim) ℝ), … ((tiltCoeff (probeAxis p 0) n) P) = 1 ^ n • (tiltCoeff (probeAxis p 0) n) …) ∧ ∀ (n : ℕ) (P : MvPolynomial (Var lattice_dim) ℝ), (invert (numberedSite (probe_site p 0) + numberedSite (probe_site p 1))) ((tiltCoeff (probeAxis p 1) n) P) = 1 ^ n • (tiltCoeff (probeAxis p 1) n) ((invert (numberedSite (probe_site p 0) + numberedSite (probe_site p 1))) P)
  obtain ⟨rfl, rfl⟩ | ⟨rfl, rfl⟩ := Nat.add_eq_one_iff.1 hij <;>
    simp [legDeriv, tiltDeriv, tiltTerm, tilts, bendAt, invert_stretch,
      h.invert_shift (h.isSymmetric _)]

/-- The jets of a bond's second leg are those of its first, at the images. -/
theorem jet_second (lt : legFind p 1 μ < dict_count 0 l) :
    ∃ ν, bend_image (legFind p 1 μ) = legFind p 0 ν ∧ jet μ (legDeriv p 1 c r) =
      -(-1) ^ dict_degree 0 (legFind p 1 μ) * jet ν (legDeriv p 0 c r) := by
  have hd := h.lt_total 0
  --> hd : 0 < dict_total
  have fits (j : Fin 2) := h.fits_leg hp (j.cast (h.of_bond bond).1.symm)
  --> fits : ∀ (j : Fin 2), Fits (probe_site p ↑(Fin.cast ⋯ j)) (numberedSite (probe_site p ↑(Fin.cast ⋯ j)))
  rw [← neg_neg (legDeriv p 1 c r), ← h.bondMap_legDeriv hp bond (zero_add 1), map_neg, jet_invert,
    (h.node_eq hd lt).1, Multiset.card_map, ← neg_mul]
  --> ⊢ ∃ ν, … ∧ -(-1) ^ μ.card * (jet (Multiset.map (fun v => (numberedSite (probe_site p 0) + numberedSite (probe_site p 1) - v.1, v.2)) μ)) (legDeriv p 0 c r) = -(-1) ^ μ.card * (jet ν) (legDeriv p 0 c r)
  refine ⟨_, (h.image_eq (h.names_find hd (fits 1) lt)).trans ?_, rfl⟩
  --> ⊢ varFind 0 site_origin (Multiset.map (fun v => ((turnSite 6) v.1, v.2)) (moved (-numberedSite (probe_site p ↑(Fin.cast ⋯ 1))) μ)) = legFind p 0 …
  refine .trans ?_ (h.varFind_moved hd (fits 0))
  --> ⊢ … = varFind 0 site_origin (moved (-numberedSite (probe_site p ↑(Fin.cast ⋯ 0))) …)
  simp [moved, h.turn_six, add_sub_assoc, neg_add_eq_sub]

/-- **A bond's nonlinear part can nearly be reversed.** -/
theorem reversal : ∃ f : Var lattice_dim → Var lattice_dim, f.Injective ∧ ∑ a ∈ range 2,
    mean ((probed bendPoly p a + rename f (probed bendPoly p a)) ^ 2) ≤ probe_overlap p := by
  have hd := h.lt_total 0
  --> hd : 0 < dict_total
  let first : Fin (probe_length p) := ⟨0, by simp [h.of_bond bond]⟩
  let s (j) := numberedSite (probe_site p j)
  let x (i) := sitePos crystal i (Fin.cast h.sizes.1.symm 0)
  -- We exchange two adjacent strips, one around each end. The terms `Q` don't fit into those.
  obtain ⟨f, hf, near⟩ := exists_reversal (j := s 1 - s 0)
    (A := {i | 2 * |x (i - s 0)| < x (s 0) - x (s 1)}) (by simp [x]; grind)
  --> f : Var lattice_dim → Var lattice_dim;  hf : Function.Injective f
  --> near : ∀ (P Q : MvPolynomial (Var lattice_dim) ℝ), (∀ (μ : Multiset (Var lattice_dim)), (jet μ) P ≠ (jet μ) Q → ∀ v ∈ μ, v.1 ∈ {i | 2 * |x (i - s 0)| < x (s 0) - x (s 1)}) → mean ((P - (shift (s 1 - s 0)) P + (rename f) (P - (shift (s 1 - s 0)) P)) ^ 2) ≤ 16 * mean (Q ^ 2)
  refine ⟨f, hf, (sum_le_sum (g := (16 * probe_tail p ·)) fun a _ => ?_).trans <| by
    --> ⊢ ∑ i ∈ range 2, 16 * probe_tail p i ≤ probe_overlap p
    simpa [sum_range_succ, mul_add, bond] using h.tails p hp⟩
  --> a : ℕ;  x✝ : a ∈ range 2
  --> ⊢ mean ((probed bendPoly p a + (rename f) (probed bendPoly p a)) ^ 2) ≤ 16 * probe_tail p a
  let P := ∑ c : Fin lattice_dim, probe_coeff p 0 a c • bendAt p 0 c
  let Q := scaleJets (fun μ => if bend_width (legFind p 0 μ) < x (s 0) - x (s 1) then 0 else 1) P
  have found {μ} (ne : jet μ P ≠ 0) : legFind p 0 μ < dict_count 0 0 := by
    obtain ⟨c, -, ne⟩ := exists_ne_zero_of_sum_ne_zero (map_sum (jet μ) .. ▸ ne)
    --> c : Fin lattice_dim;  ne : (jet μ) (probe_coeff p 0 a ↑c • bendAt p 0 c) ≠ 0
    exact (h.bend_lt hp first (right_ne_zero_of_smul (map_smul (jet μ) .. ▸ ne))).2
  convert near P Q fun μ ne v mem => ?_
  --> ⊢ probed bendPoly p a = P - (shift (s 1 - s 0)) P
  iterate 2 simp [probed, probeOf, h.of_bond bond, sum_range_succ, P, bendAt, shift_stretch, s,
    ← sub_eq_add_neg]
  --> ⊢ probe_tail p a = mean (Q ^ 2)
  · obtain ⟨S, hS, loop⟩ := (h.varDict hd (probe_site p 0)).exists_level 0
    --> S : Finset (Multiset (Var lattice_dim))
    --> hS : ∀ (μ : Multiset (Var lattice_dim)), μ ∈ S ↔ varFind 0 (probe_site p 0) μ < dict_count 0 0
    --> loop : ∀ (g : ℕ → ℝ), ∑ k ∈ range (dict_count 0 0), g k = ∑ μ ∈ S, g (varFind 0 (probe_site p 0) μ)
    rw [sq, ((h.varDict hd _).within hS fun _ ne => found (by simp_all [Q])).mean_mul]
    --> ⊢ probe_tail p a = ∑[S] (μ : Multiset (Var lattice_dim)), (jet μ) Q * (jet μ) Q
    refine (loop _).trans (sum_congr rfl fun μ lt => ?_)
    --> μ : Multiset (Var lattice_dim);  lt : μ ∈ S
    --> ⊢ (if bend_width (varFind 0 (probe_site p 0) μ) < site_position (probe_site p 0) 0 - site_position (probe_site p 1) 0 then 0 else (∑ c ∈ range lattice_dim, probe_coeff p 0 a c * bend_jet (probe_stretched p) c (varFind 0 (probe_site p 0) μ)) ^ 2 / ↑(dict_factorial 0 (varFind 0 (probe_site p 0) μ))) = lineWeight μ * (fun μ => (jet μ) Q * (jet μ) Q) μ
    have jets (c) : jet μ (bendAt p 0 c) = bend_jet _ c (legFind p 0 μ) := h.jet_bendAt hp first
    --> jets : ∀ (c : Fin lattice_dim), (jet μ) (bendAt p 0 c) = bend_jet (probe_stretched p) (↑c) (legFind p 0 μ)
    simp +contextual [h.weight_eq ((hS _).1 lt), Q, P, x, s, ← site_position_eq, sum_range, sq,
      jets, div_eq_inv_mul]
  --> μ : Multiset (Var lattice_dim);  ne : (jet μ) P ≠ (jet μ) Q;  v : Var lattice_dim;  mem : v ∈ μ
  --> ⊢ v.1 ∈ {i | 2 * |x (i - s 0)| < x (s 0) - x (s 1)}
  · obtain ⟨narrow, ne⟩ : _ ∧ _ := by simpa [Q] using ne
    --> narrow : bend_width (legFind p 0 μ) < x (s 0) - x (s 1);  ne : ¬(jet μ) P = 0
    exact (h.le_width (h.names_find hd (h.fits_leg hp first) (found ne)) _ (mem_moved mem)).trans_lt
      narrow

end Bond

include hp

/-- Both legs of a bond contribute equally to a second moment. -/
theorem mean_factors (s t : ℕ) : mean (probeFactor p s * probeFactor p t) =
    (1 + probe_bond p) * ∑ i ∈ range (probe_length p - probe_bond p), ∑ b : Fin lattice_dim,
      leg_coeff (leg_start p + i) s b * mean (legDeriv p i b (s / 2) * probeFactor p t) := by
  have sum (s) := (h.factor_sum (s := s) hp).trans (sum_range fun j =>
    ∑ c : Fin lattice_dim, leg_coeff (leg_start p + j) s c • legDeriv p j c (s / 2)).symm
  --> sum : ∀ (s : ℕ), probeFactor p s = ∑ i ∈ range (probe_length p), ∑ c, leg_coeff (leg_start p + i) s ↑c • legDeriv p i c (s / 2)
  by_cases bond : probe_bond p = 0
  --> bond : probe_bond p = 0
  · simp [sum s, bond, sum_mul]
  --> bond : ¬probe_bond p = 0
  have coeff (s) (c : Fin lattice_dim) :
      leg_coeff (leg_start p + 1) s c = -leg_coeff (leg_start p + 0) s c := by
    rw [leg_coeff, leg_coeff, h.legs p hp, h.legs p hp] <;> simp [h.of_bond bond, neg_div]
  have there {c r} := h.bondMap_legDeriv (c := c) (r := r) hp bond (add_zero 1)
  --> there : ∀ {c : Fin lattice_dim} {r : ℕ}, (bondMap p) (legDeriv p 1 c r) = -legDeriv p 0 c r
  have same : bondMap p (probeFactor p t) = probeFactor p t := by
    simp [sum, h.of_bond bond, sum_range_succ, coeff, there,
      h.bondMap_legDeriv hp bond (zero_add 1), neg_add_eq_sub, ← sub_eq_add_neg]
  have half (b) : mean (legDeriv p 1 b (s / 2) * probeFactor p t) =
      -mean (legDeriv p 0 b (s / 2) * probeFactor p t) := by
    rw [← mean_invert, map_mul, same, there, neg_mul, map_neg]
  simp [sum s, h.of_bond bond, show probe_bond p = 1 by grind [probe_bond], sum_range_succ, add_mul,
    sum_mul, coeff, half]

/-- The certificate's moments up to the second are within their errors. -/
theorem seconds_near (le : i + j ≤ 2) : MomentNear p i j := by
  have hd := h.lt_total 0
  --> hd : 0 < dict_total
  have check := h.seconds p hp
  --> check : probe_seconds p = 1
  unfold probe_seconds at check
  extract_lets _ own stretched direction _ _ _ _ _ _ _ _ _ jets either inner twin both doubt share
    sorted pair single moment at check
  --> own stretched : ℕ;  direction : ℕ → ℕ → ℕ → ℕ
  --> d0✝ d1✝ d2✝ d3✝ d4✝ d5✝ d6✝ d7✝ d8✝ : ℕ → ℕ → ℕ → ℕ → ℕ;  jets either : ℕ → ℕ → ℕ → ℕ → ℕ → ℕ
  --> inner twin : ℕ → ℕ → ℕ → ℕ;  both : ℕ → ℕ → ℕ → ℕ → ℕ → ℕ → ℝ;  doubt share : ℕ → ℕ → ℕ → ℕ → ℝ
  --> sorted pair : ℕ → ℕ → ℕ → ℝ;  single : ℕ → ℕ → ℝ;  moment : ℕ → ℕ → ℕ → ℕ → ℕ → ℝ
  obtain ⟨pos, fits, check⟩ := passes_iff.1 check
  --> pos : 0 < bend_unit stretched
  --> fits : ∀ j < own, ∀ c < 2, (∀ v < 2 * site_count, direction j c v + 2 < 9223372036854775808) ∧ ∀ n < 9, ∀ l < n + 1, ∀ x < dict_count 0 n, jets j c n l x + 2 * bend_slack n x < 9223372036854775808
  --> check : ∀ i < 3, ∀ j < 3 - i, √(∑ k ∈ range (probe_size (i + j)), ∑ l ∈ range (probe_size (i + j)), ↑k.factorial * ↑l.factorial * (|moment 0 i j k l - probe_moment p i j k l| + moment 1 i j k l) ^ 2) ≤ probe_error p (i + j)
  have low {x n} (lt : x < dict_count 0 n) : n < 9 :=
    Nat.lt_succ_of_le ((h.level_le lt).trans h.steps.1)
  -- The rounded tables hold the jets of each leg's derivatives. A bond's second leg borrows them
  -- from the first.
  let Fine (K : ℕ → ℕ → ℕ → ℕ → ℕ → ℕ) (j : ℕ) := ∀ (c : Fin lattice_dim) {r μ},
    legFind p j μ < dict_count 0 (order_level r) →
    Rough (K j c (order_level r) (order_part r 1) (legFind p j μ))
      (bend_slack (order_level r) (legFind p j μ)) (jet μ (legDeriv p j c r) / bend_unit stretched)
  have jets_near {j} (hj : j < own) : Fine jets j := fun c r μ lt => by
    --> le : i + j✝ ≤ 2;  hj : j < own;  c : Fin lattice_dim;  r : ℕ;  μ : Multiset (Var lattice_dim)
    --> lt : legFind p j μ < dict_count 0 (order_level r)
    --> ⊢ Rough (jets j (↑c) (order_level r) (order_part r 1) (legFind p j μ)) (bend_slack (order_level r) (legFind p j μ)) ((jet μ) (legDeriv p j c r) / bend_unit stretched)
    obtain ⟨F, exact, -, near⟩ := h.exists_tabulates hp ⟨j, hj.trans_le tsub_le_self⟩
      (D := direction j) (K := jets j c) (fun a ha v => by
        --> a : ℕ;  ha : a < 2;  v : ℕ
        --> ⊢ Rough (direction j a v) 1 (if bend_uses v = 0 then 0 else leg_direction p a (v + 2 * probe_site p ↑⟨j, ⋯⟩ - 2 * site_origin))
        have := (fits j hj a ha).1 v
        --> this : v < 2 * site_count → direction j a v + 2 < 9223372036854775808
        simp only [direction] at this ⊢
        --> this : v < 2 * site_count → (if bend_uses v = 0 then 0 else signed_near (leg_direction p a (v + 2 * probe_site p j - 2 * site_origin))) + 2 < 9223372036854775808
        --> ⊢ Rough (if bend_uses v = 0 then 0 else signed_near (leg_direction p a (v + 2 * probe_site p j - 2 * site_origin))) 1 (if bend_uses v = 0 then 0 else leg_direction p a (v + 2 * probe_site p j - 2 * site_origin))
        split_ifs at this ⊢ with used
        --> used : bend_uses v = 0;  this : v < 2 * site_count → 0 + 2 < 9223372036854775808  ⊢ Rough 0 1 0
        exacts [⟨by simp, by simp [signed_value]⟩, rough_near (this (ite_ne_right_iff.1 used).1)])
      (fun _ _ => rfl) (fun n lt _ _ => by interval_cases n <;> rfl) (fits j hj c (h.axis_lt c)).2
      (low lt)
    --> F : ℕ → ℕ → ℝ;  exact : Tabulates p (↑⟨j, ⋯⟩) c (order_level r) F
    --> near : ∀ l < order_level r + 1, ∀ k < dict_count 0 (order_level r), Rough (jets j (↑c) (order_level r) l k) (bend_slack (order_level r) k) (F l k / bend_unit (probe_stretched p))
    exact exact.jet_eq rfl lt ▸ near _ (Nat.lt_succ_of_le le_add_self) _ lt
  have either_near (j : Fin (probe_length p)) : Fine either j := fun c r μ lt => by
    --> le : i + j✝ ≤ 2;  j : Fin (probe_length p);  c : Fin lattice_dim;  r : ℕ
    --> μ : Multiset (Var lattice_dim);  lt : legFind p (↑j) μ < dict_count 0 (order_level r)
    --> ⊢ Rough (either (↑j) (↑c) (order_level r) (order_part r 1) (legFind p (↑j) μ)) (bend_slack (order_level r) (legFind p (↑j) μ)) ((jet μ) (legDeriv p (↑j) c r) / bend_unit stretched)
    simp only [either]
    --> ⊢ Rough (if ↑j < own then jets (↑j) (↑c) (order_level r) (order_part r 1) (legFind p (↑j) μ) else signed_flip (dict_degree 0 (legFind p (↑j) μ) + 1) (jets 0 (↑c) (order_level r) (order_part r 1) (bend_image (legFind p (↑j) μ)))) … …
    split_ifs with first
    --> first : ↑j < own  ⊢ Rough (jets (↑j) (↑c) (order_level r) (order_part r 1) (legFind p (↑j) μ)) … …
    · exact jets_near first c lt
    --> first : ¬↑j < own  ⊢ Rough (signed_flip … …) … …
    obtain ⟨bond, one, some⟩ : probe_bond p ≠ 0 ∧ j.1 = 1 ∧ 0 < own := by
      clear * - first
      grind [probe_bond]
    rw [one] at lt ⊢
    --> lt : legFind p 1 μ < dict_count 0 (order_level r)
    --> ⊢ Rough (signed_flip (dict_degree 0 (legFind p 1 μ) + 1) (jets 0 (↑c) (order_level r) (order_part r 1) (bend_image (legFind p 1 μ)))) (bend_slack (order_level r) (legFind p 1 μ)) ((jet μ) (legDeriv p 1 c r) / bend_unit stretched)
    obtain ⟨ν, image, eq⟩ := h.jet_second (c := c) (r := r) hp bond lt
    --> ν : Multiset (Var lattice_dim);  image : bend_image (legFind p 1 μ) = legFind p 0 ν
    --> eq : (jet μ) (legDeriv p 1 c r) = -(-1) ^ dict_degree 0 (legFind p 1 μ) * (jet ν) (legDeriv p 0 c r)
    obtain ⟨found, slack⟩ := h.inverted _ (low lt) _ lt
    --> found : bend_image (legFind p 1 μ) < dict_count 0 (order_level r)
    --> slack : bend_slack (order_level r) (bend_image (legFind p 1 μ)) = bend_slack (order_level r) (legFind p 1 μ)
    rw [← slack, image, eq, mul_div_assoc, ← neg_one_mul, ← pow_succ']
    --> ⊢ Rough (signed_flip (dict_degree 0 (legFind p 1 μ) + 1) (jets 0 (↑c) (order_level r) (order_part r 1) (legFind p 0 ν))) (bend_slack (order_level r) (legFind p 0 ν)) ((-1) ^ (dict_degree 0 (legFind p 1 μ) + 1) * ((jet ν) (legDeriv p 0 c r) / bend_unit stretched))
    exact (jets_near some c (image ▸ found)).flip _
  have twin_eq {i j μ} (lt : legFind p i μ < dict_count 0 0) :
      twin i j (legFind p i μ) = legFind p j μ := by
    obtain rfl | ne := eq_or_ne i j
    --> le : i✝ + j ≤ 2  ⊢ twin i i (legFind p i μ) = legFind p i μ
    · simp [twin]
    --> ne : i ≠ j
    refine .trans ?_ (h.twin_eq hd hd lt)
    --> ⊢ twin i j (legFind p i μ) = dict_twin 0 (probe_site p i) 0 (probe_site p j) (dictFind 0 (probe_site p i) (Multiset.map label μ))
    rw [dict_twin]
    --> ⊢ twin i j (legFind p i μ) = if dictFind 0 (probe_site p i) (Multiset.map label μ) ≤ dict_parent 0 … then 0 else dict_step 0 (dict_twin 0 (probe_site p i) 0 (probe_site p j) (dict_parent 0 (dictFind 0 (probe_site p i) (Multiset.map label μ)))) (dict_last 0 (dictFind 0 (probe_site p i) (Multiset.map label μ)) + 2 * probe_site p i - 2 * probe_site p j)
    by_cases zero : legFind p i μ = 0
    --> zero : legFind p i μ = 0
    · simp [twin, zero]
    --> zero : ¬legFind p i μ = 0
    · simp [twin, inner, ne, zero, ((h.automaton hd).parent_lt lt zero).1.not_ge]
  -- Parseval's identity for two legs.
  have both_near {i} (hi : i < own) (j : Fin (probe_length p)) (b c : Fin lattice_dim) {r q : ℕ}
      (le : q ≤ r) : |mean (legDeriv p i b r * legDeriv p j c q) / bend_unit stretched /
        bend_unit stretched - both i j r q b c| ≤ doubt i j r q := by
    have D := h.varDict hd (probe_site p i)
    --> D : IsDictionary (varFind 0 (probe_site p i)) (dict_count 0)
    obtain ⟨S, hS, loop⟩ := D.exists_level (order_level r)
    --> S : Finset (Multiset (Var lattice_dim))
    --> hS : ∀ (μ : Multiset (Var lattice_dim)), μ ∈ S ↔ varFind 0 (probe_site p i) μ < dict_count 0 (order_level r)
    --> loop : ∀ (g : ℕ → ℝ), ∑ k ∈ range (dict_count 0 (order_level r)), g k = ∑ μ ∈ S, g (varFind 0 (probe_site p i) μ)
    have count : (dict_count 0 (order_level r) : ℝ) = ∑ _ ∈ S, 1 := by simpa using loop fun _ => 1
    --> count : ↑(dict_count 0 (order_level r)) = ∑ x ∈ S, 1
    simp only [both, doubt, le.not_gt, ite_false, Nat.cast_sum, loop, count, sum_div, lineSum,
      (D.within (p := legDeriv p i b r) hS fun _ => h.leg_lt hp ⟨i, by omega⟩).mean_mul]
    rw [← sum_sub_distrib (g := fun _ => 1)]
    refine abs_sum_sub_sum_le fun μ lt => ?_
    --> μ : Multiset (Var lattice_dim);  lt : μ ∈ S  ⊢ (long)
    rw [hS] at lt
    --> lt : varFind 0 (probe_site p i) μ < dict_count 0 (order_level r)  ⊢ (long)
    rw [twin_eq (D.found lt), ← h.weight_eq lt]
    split_ifs with shared
    --> shared : legFind p (↑j) μ < dict_count 0 (order_level q)  ⊢ (long)
    · convert (jets_near hi b lt).weighted (either_near j c shared)
        (Nat.cast_pos.1 (inv_pos.1 (h.weight_eq lt ▸ lineWeight_pos μ))) using 3
      --> ⊢ (↑(dict_factorial 0 (legFind p i μ)))⁻¹ * ((jet μ) (legDeriv p i b r) * (jet μ) (legDeriv p (↑j) c q)) / bend_unit stretched / bend_unit stretched = (jet μ) (legDeriv p i b r) / bend_unit stretched * ((jet μ) (legDeriv p (↑j) c q) / bend_unit stretched) / ↑(dict_factorial 0 (legFind p i μ))
      ring
    --> shared : ¬legFind p (↑j) μ < dict_count 0 (order_level q)
    --> ⊢ |(↑(dict_factorial 0 (legFind p i μ)))⁻¹ * ((jet μ) (legDeriv p i b r) * (jet μ) (legDeriv p (↑j) c q)) / bend_unit stretched / bend_unit stretched - (↑1099511627776 / 1099511627776 - 1)| ≤ ↑0 / 4611686018427387904
    · simp [show jet μ (legDeriv p j c q) = 0 from not_imp_comm.1 (h.leg_lt hp j) shared]
  -- The sums over the legs give the means of two factors, and of one.
  have scaled {x y e : ℝ} {j s c} (near : |x / bend_unit stretched - y| ≤ e) :
      |leg_coeff (leg_start p + j) s c * x - share 0 j s c * y| ≤ share 1 j s c * e := by
    simp only [share, reduceIte, one_ne_zero]
    --> ⊢ |leg_coeff (leg_start p + j) s c * x - leg_coeff (leg_start p + j) s c * bend_unit stretched * y| ≤ |leg_coeff (leg_start p + j) s c * bend_unit stretched| * e
    grw [← near, ← abs_mul, mul_sub, mul_assoc _ _ (_ / _), mul_div_cancel₀ _ pos.ne']
  have sorted_near {s t} (le : t ≤ s) :
      |mean (probeFactor p s * probeFactor p t) - sorted 0 s t| ≤ sorted 1 s t := by
    simp only [h.mean_factors hp, sorted, le.not_gt, reduceIte, one_ne_zero, ← mul_sub,
      show (1 + probe_bond p : ℝ) = (1 + probe_bond p : ℕ) by simp, abs_mul, Nat.abs_cast]
    gcongr
    refine abs_sum_sub_sum_le fun i hi => ?_
    --> le✝ : i✝ + j ≤ 2;  hi : i ∈ range (probe_length p - probe_bond p)
    --> ⊢ |∑ b, leg_coeff (leg_start p + i) s ↑b * mean (legDeriv p i b (s / 2) * probeFactor p t) - ∑ x ∈ range lattice_dim, share 0 i s x * ∑ x_1 ∈ range legs✝, ∑ x_2 ∈ range lattice_dim, share 0 x_1 t x_2 * both i x_1 (s / 2) (t / 2) x x_2| ≤ ∑ x ∈ range lattice_dim, share 1 i s x * ∑ x ∈ range legs✝, ∑ x_1 ∈ range lattice_dim, share 1 x t x_1 * doubt i x (s / 2) (t / 2)
    simp only [sum_range]
    --> ⊢ |… - ∑ i_1, share 0 i s ↑i_1 * ∑ i_2, ∑ i_3, share 0 (↑i_2) t ↑i_3 * both i (↑i_2) (s / 2) (t / 2) ↑i_1 ↑i_3| ≤ ∑ i_1, share 1 i s ↑i_1 * ∑ i_2, ∑ i_3, share 1 (↑i_2) t ↑i_3 * doubt i (↑i_2) (s / 2) (t / 2)
    refine abs_sum_sub_sum_le fun b _ => scaled ?_
    --> b : Fin lattice_dim;  x✝ : b ∈ univ
    --> ⊢ |… / bend_unit stretched - ∑ i_1, ∑ i_2, share 0 (↑i_1) t ↑i_2 * both i (↑i_1) (s / 2) (t / 2) ↑b ↑i_2| ≤ ∑ i_1, ∑ i_2, share 1 (↑i_1) t ↑i_2 * doubt i (↑i_1) (s / 2) (t / 2)
    simp only [h.factor_sum hp, mul_sum, mul_smul_comm (β := Poly _), map_sum, map_smul, sum_div,
      smul_eq_mul, mul_div_assoc]
    --> ⊢ |∑ x, ∑ x_1, leg_coeff (leg_start p + ↑x) t ↑x_1 * (mean (legDeriv p i b (s / 2) * legDeriv p (↑x) x_1 (t / 2)) / bend_unit stretched) - …| ≤ …
    exact abs_sum_sub_sum_le fun j _ => abs_sum_sub_sum_le fun c _ =>
      scaled (both_near (mem_range.1 hi) j b c (Nat.div_le_div_right le))
  have single_near (s) : |mean (probeFactor p s) - single 0 s| ≤ single 1 s := by
    simp only [single, sum_range, h.factor_sum hp, map_sum, map_smul, reduceIte, one_ne_zero]
    refine abs_sum_sub_sum_le fun j _ => abs_sum_sub_sum_le fun c _ => scaled ?_
    --> le : i + j✝ ≤ 2;  j : Fin (probe_length p);  x✝¹ : j ∈ univ;  c : Fin lattice_dim;  x✝ : c ∈ univ
    --> ⊢ |mean (legDeriv p (↑j) c (s / 2)) / bend_unit stretched - if dict_count 0 (order_level (s / 2)) = 0 then 0 else signed_value (either (↑j) (↑c) (order_level (s / 2)) (order_part (s / 2) 1) 0) / 4611686018427387904| ≤ if dict_count 0 (order_level (s / 2)) = 0 then 0 else ↑(bend_slack (order_level (s / 2)) 0) / 4611686018427387904
    rw [← jet_zero]
    --> ⊢ |(jet 0) (legDeriv p (↑j) c (s / 2)) / bend_unit stretched - …| ≤ …
    split_ifs with empty
    --> empty : dict_count 0 (order_level (s / 2)) = 0
    --> ⊢ |(jet 0) (legDeriv p (↑j) c (s / 2)) / bend_unit stretched - 0| ≤ 0
    · simp [show jet 0 (legDeriv p j c (s / 2)) = 0 from
        by_contra fun ne => (h.leg_lt hp j ne).ne_bot empty, -jet_zero]
    --> empty : ¬dict_count 0 (order_level (s / 2)) = 0
    --> ⊢ |(jet 0) (legDeriv p (↑j) c (s / 2)) / bend_unit stretched - signed_value (either (↑j) (↑c) (order_level (s / 2)) (order_part (s / 2) 1) 0) / 4611686018427387904| ≤ ↑(bend_slack (order_level (s / 2)) 0) / 4611686018427387904
    have := abs_le.1 (either_near j c (varFind_zero.trans_lt (pos_of_ne_zero empty))).near
    rw [legFind, varFind_zero] at this
    --> this : -↑(bend_slack (order_level (s / 2)) 0) ≤ 2 ^ 62 * ((jet 0) (legDeriv p (↑j) c (s / 2)) / bend_unit stretched) - signed_value (either (↑j) (↑c) (order_level (s / 2)) (order_part (s / 2) 1) 0) ∧ 2 ^ 62 * ((jet 0) (legDeriv p (↑j) c (s / 2)) / bend_unit stretched) - signed_value (either (↑j) (↑c) (order_level (s / 2)) (order_part (s / 2) 1) 0) ≤ ↑(bend_slack (order_level (s / 2)) 0)
    exact abs_le.2 ⟨by linarith only [this], by linarith only [this]⟩
  -- Cauchy's rule then gives the moments.
  refine .of_near (fun k l => ?_) (check i (by omega) j (by omega))
  --> k l : ℕ  ⊢ |probeMoment p i j k l - moment 0 i j k l| ≤ moment 1 i j k l
  by_cases beyond : flow_degree * (i + j) < k + l <;> simp only [moment, beyond, reduceIte]
  --> beyond : flow_degree * (i + j) < k + l  ⊢ |probeMoment p i j k l - 0| ≤ 0
  · simp [h.moment_eq_zero hp beyond]
  --> beyond : ¬flow_degree * (i + j) < k + l  ⊢ (long)
  rw [probeMoment]
  interval_cases i + j <;> simp only [prod_range_succ, prod_range_zero, one_mul, Nat.reduceEqDiff,
    reduceIte, tiltTerm_mul, map_sum]
  --> le : 0 ≤ 2;  beyond : ¬flow_degree * 0 < k + l  ⊢ |mean ((probeTerm p k l) 1) - ↑(1 - 0)| ≤ ↑(1 - 1)
  · simp [tiltTerm_one, show k = 0 ∧ l = 0 by omega]
  --> le : 1 ≤ 2;  beyond : ¬flow_degree * 1 < k + l
  --> ⊢ |mean ((probeTerm p k l) (probed bendPoly p (if 0 < i then 0 else 1))) - single 0 (factor_number i 0 k l)| ≤ single 1 (factor_number i 0 k l)
  · exact h.factor_number_eq hp (k := k) (l := l) (by omega) ▸ single_near _
  --> le : 2 ≤ 2;  beyond : ¬flow_degree * 2 < k + l  ⊢ (long)
  · iterate 2 (refine abs_sum_sub_sum_le fun _ mem => ?_; rw [mem_range] at mem)
    --> mem✝ : x✝¹ < l + 1;  mem : x✝ < k + 1
    --> ⊢ |mean ((tiltTerm (probeAxis p 0) (probeAxis p 1) x✝ x✝¹) (probed bendPoly p (if 0 < i then 0 else 1)) * (tiltTerm (probeAxis p 0) (probeAxis p 1) (k - x✝) (l - x✝¹)) (probed bendPoly p (if 1 < i then 0 else 1))) - pair 0 (factor_number i 0 x✝ x✝¹) (factor_number i 1 (k - x✝) (l - x✝¹))| ≤ pair 1 (factor_number i 0 x✝ x✝¹) (factor_number i 1 (k - x✝) (l - x✝¹))
    iterate 2 rw [← h.factor_number_eq hp (by omega)]
    --> ⊢ |mean (probeFactor p (factor_number i 0 x✝ x✝¹) * probeFactor p …) - pair 0 (factor_number i 0 x✝ x✝¹) …| ≤ pair 1 (factor_number i 0 x✝ x✝¹) (factor_number i 1 (k - x✝) (l - x✝¹))
    exact fn_max_mul_fn_min (probeFactor p) _ _ ▸ sorted_near min_le_max

end SecondFacts

end Jellium.Flow

end Flow.SecondFacts

/-! # Part 19. Computing its third moments and its kinetic energy

Both need the jets of a product, whose factors we call *fields*. Field 0 is the gradient of the
leads, and field 2 is the push. The fields 1 and 3 are their *majorants*, which have one jet for
each *block* of monomials with the same pattern. The others are Taylor coefficients of the probes.

1. A recursion finds one jet of a product, by going through its splits and their lines
   (`FieldFacts`, `LineFacts`, `ProductFacts`). It returns an interval, in one word (`Tally`).
2. A third moment needs only the jets that its third factor has too (`UnionFacts`, `ThirdFacts`).
3. Except in one block, the divergence is the product of the fields 0 and 2 (`PushFacts`), and the
   kinetic energy needs the squares of all its jets. The remaining steps make that affordable.
4. We keep only one block from each set of images (`ShapeFacts`, `HashFacts`).
5. Most blocks are so small that one jet of the product of the majorants bounds them well enough
   (`BlockFacts`). For nearly all the others we list the splits once, and then take two monomials at
   a time (`Mask`, `LaneFacts`, `HandFacts`).
6. Even the blocks are too many to list. So we loop over pairs of patterns of the two factors, and
   count each block only at its first split (`SplitFacts`, `KineticFacts`).
-/

section Flow.UnionFacts

/-! # The first few probes, each on one dictionary

For their higher moments the certificate must multiply their polynomials, so it gathers the terms of
all their legs. -/

open Numerics Finset MvPolynomial Jellium.Crystal

namespace Jellium.Flow

variable {p a f g k l s : ℕ} {μ : Multiset (Var lattice_dim)}

/-- The assertion about those dictionaries. -/
structure UnionFacts : Prop extends LegFacts where
  mirrors : MirrorFacts
  unions : ∀ p < union_count, 7 < union_dict p ∧ union_dict p < dict_total ∧ union_dict p % 2 = 0 ∧
    ∀ j < probe_length p, ∀ x < dict_size 0, dict_degree 0 x = 1 ∨
      dict_twin 0 (probe_site p j) (union_dict p) site_origin x < dict_size (union_dict p)

/-- The number of a monomial in the dictionary of probe `p`. -/
noncomputable abbrev unionFind (p : ℕ) := varFind (union_dict p) site_origin

namespace UnionFacts

variable (h : UnionFacts)
include h

/-- The numerics find a monomial's hash from its parent's. -/
theorem hash_eq {d : ℕ} (hf : f < fold_count) (hg : g < fold_order f) (hd : d < dict_total)
    (late : 7 < d) (lt : varFind d site_origin μ < dict_count d l) :
    dict_hash f g d (varFind d site_origin μ) = foldHash f (fold_turn f g) (μ.map (·.1)) := by
  have names := h.names_find hd h.fits_origin lt
  --> names : Names d (varFind d site_origin μ) (moved (-0) μ)
  rw [neg_zero, moved_zero] at names
  --> names : Names d (varFind d site_origin μ) μ
  generalize varFind d site_origin μ = k at names
  --> k : ℕ;  names : Names d k μ
  --> ⊢ dict_hash f g d k = foldHash f (fold_turn f g) (Multiset.map (fun x => x.1) μ)
  clear lt
  induction names with rw [dict_hash]
  --> ⊢ (if 0 ≤ dict_parent d 0 then 0 else fold_hash f g (dict_last d 0 / 2) + dict_hash f g d (dict_parent d 0)) = foldHash f (fold_turn f g) (Multiset.map (fun x => x.1) 0)
  | zero => simp
  | cons _ older last near _ ih =>
    --> v✝ : Var lattice_dim;  lt✝ : k✝ < dict_count d 0;  older : dict_parent d k✝ < k✝
    --> last : dict_last d k✝ = letter v✝;  near : Near 1 v✝.1 ∧ (v✝.2.1 = true → d / 4 = 1)
    --> rest✝ : Names d (dict_parent d k✝) μ✝
    --> ih : dict_hash f g d (dict_parent d k✝) = foldHash f (fold_turn f g) (Multiset.map (fun x => x.1) μ✝)
    --> ⊢ (if k✝ ≤ dict_parent d k✝ then 0 else fold_hash f g (dict_last d k✝ / 2) + dict_hash f g d (dict_parent d k✝)) = foldHash f (fold_turn f g) (Multiset.map (fun x => x.1) (v✝ ::ₘ μ✝))
    rw [ite_eq_right older.not_ge, ih, last, h.letter_div.1, slotNumber,
      ite_eq_right (mt near.2 (by omega)), ← h.mirrors.toFoldFacts.foldHash_cons hf hg, add_zero,
      (h.numbered near.1).site_eq, Multiset.map_cons]

section Probe

variable (hu : p < union_count)
include hu

theorem probe_lt : p < probe_count := hu.trans_le h.mirrors.unions.2

theorem union_lt : union_dict p < dict_total := (h.unions p hu).2.1

/-- The probe's dictionary has all the terms of its Taylor coefficients. -/
theorem term_lt : jet μ (probeTerm p k l (probed bendPoly p a)) ≠ 0 →
    unionFind p μ < dict_count (union_dict p) (k + l) := by
  refine (h.varDict (h.union_lt hu) _).tiltTerm_lt _ _ (fun μ ne => ?_) k l μ
  --> ne : (jet μ) (probed bendPoly p a) ≠ 0
  --> ⊢ varFind (union_dict p) site_origin μ < dict_count (union_dict p) 0
  simp only [probed_bendPoly, map_sum, map_smul] at ne
  --> ne : ∑ x, ∑ x_1, probe_coeff p (↑x) a ↑x_1 • (jet μ) (bendAt p (↑x) x_1) ≠ 0
  obtain ⟨j, -, ne⟩ := exists_ne_zero_of_sum_ne_zero ne
  --> j : Fin (probe_length p);  ne : ∑ x, probe_coeff p (↑j) a ↑x • (jet μ) (bendAt p (↑j) x) ≠ 0
  obtain ⟨c, -, ne⟩ := exists_ne_zero_of_sum_ne_zero ne
  --> c : Fin lattice_dim;  ne : probe_coeff p (↑j) a ↑c • (jet μ) (bendAt p (↑j) c) ≠ 0
  obtain ⟨bent, lt⟩ := h.bend_lt (h.probe_lt hu) j (right_ne_zero_of_smul ne)
  --> bent : dict_degree 0 (legFind p (↑j) μ) ≠ 1;  lt : legFind p (↑j) μ < dict_count 0 0
  rw [varFind, ← h.twin_eq (h.lt_total 0) (h.union_lt hu) lt]
  --> ⊢ dict_twin 0 (probe_site p ↑j) (union_dict p) site_origin (dictFind 0 (probe_site p ↑j) (Multiset.map label μ)) < dict_count (union_dict p) 0
  exact ((h.unions p hu).2.2.2 j j.2 _ lt).resolve_left bent

/-- The table `leg_jet` holds the derivatives of one leg. -/
theorem tabulates (j : Fin (probe_length p)) (c n) :
    Tabulates p j c n (leg_jet (leg_start p + j) c n) := by
  have hp := h.probe_lt hu
  --> hp : p < probe_count
  have step (g n l x) : leg_jet g c (n + 1) l x = ∑ i ∈ range (leg_width n x),
      leg_rate g n l x i * leg_jet g c n (min l n) (leg_target n x i) := by
    rw [leg_jet]
    --> ⊢ (if n + 1 = 0 then bend_jet (probe_stretched (leg_probe g)) (↑c) x else if n + 1 = 1 then leg_first g (↑c) l x else if n + 1 = 2 then leg_second g (↑c) l x else if n + 1 = 3 then leg_third g (↑c) l x else ∑ i ∈ range (leg_width (n + 1 - 1) x), leg_rate g (n + 1 - 1) l x i * leg_jet g (↑c) (n + 1 - 1) (min l (n + 1 - 1)) (leg_target (n + 1 - 1) x i)) = …
    rcases n with _ | _ | _ | n
    --> ⊢ (if 0 + 1 = 0 then … else if 0 + 1 = 1 then leg_first g (↑c) l x else if 0 + 1 = 2 then leg_second g (↑c) l x else if 0 + 1 = 3 then leg_third g (↑c) l x else ∑ i ∈ range (leg_width (0 + 1 - 1) x), leg_rate g (0 + 1 - 1) l x i * leg_jet g (↑c) (0 + 1 - 1) (min l (0 + 1 - 1)) (leg_target (0 + 1 - 1) x i)) = ∑ i ∈ range (leg_width 0 x), leg_rate g 0 l x i * leg_jet g (↑c) 0 (min l 0) (leg_target 0 x i)
    iterate 3 simp [leg_jet, leg_first, leg_second, leg_third]
    simp
  induction n with intro l le μ lt
  --> l : ℕ;  le : l ≤ 0;  μ : Multiset (Var lattice_dim);  lt : legFind p (↑j) μ < dict_count 0 0
  --> ⊢ leg_jet (leg_start p + ↑j) (↑c) 0 l (legFind p (↑j) μ) = (jet μ) (tiltDeriv (probeAxis p 0) (probeAxis p 1) (0 - l) l (bendAt p (↑j) c))
  | zero => rw [← h.tabulates_zero hp j l le μ lt, leg_jet, h.legs p hp j j.2, ite_eq_left rfl]
  | succ n ih =>
    --> ih : Tabulates p (↑j) c n (leg_jet (leg_start p + ↑j) (↑c) n);  l : ℕ;  le : l ≤ n + 1
    --> μ : Multiset (Var lattice_dim);  lt : legFind p (↑j) μ < dict_count 0 (n + 1)
    --> ⊢ leg_jet (leg_start p + ↑j) (↑c) (n + 1) l (legFind p (↑j) μ) = (jet μ) (tiltDeriv (probeAxis p 0) (probeAxis p 1) (n + 1 - l) l (bendAt p (↑j) c))
    simp only [← h.tabulates_succ hp j ih l le μ lt, step, leg_rate, h.legs p hp j j.2,
      Nat.add_sub_cancel_left, union_direction]

/-- The sums over the legs are the jets of the probe's factors. -/
theorem union_jet_eq (lt : unionFind p μ < dict_count (union_dict p) l) :
    union_jet p s (unionFind p μ) = jet μ (probeFactor p s) := by
  simp only [union_jet, h.twin_eq (h.union_lt hu) (h.lt_total 0) lt, h.factor_sum (h.probe_lt hu),
    map_sum, map_smul, sum_range, ite_sum_zero]
  --> ⊢ (∑ i, ∑ x, if dictFind 0 (probe_site p ↑i) (Multiset.map label μ) < dict_count 0 (order_level (s / 2)) then leg_coeff (leg_start p + ↑i) s ↑x * leg_jet (leg_start p + ↑i) (↑x) (order_level (s / 2)) (order_part (s / 2) 1) (dictFind 0 (probe_site p ↑i) (Multiset.map label μ)) else 0) = ∑ x, ∑ x_1, leg_coeff (leg_start p + ↑x) s ↑x_1 • (jet μ) (legDeriv p (↑x) x_1 (s / 2))
  exact sum_congr rfl fun j _ => sum_congr rfl fun c _ =>
    ite_mul_eq (h.leg_lt (h.probe_lt hu) j) ((h.tabulates hu j c _).jet_eq rfl)

end Probe

/-- The jets of a tilted function, by Taylor's formula. -/
theorem jet_fourthOf (hf : f < fourth_count) : jet μ (fourthOf bendPoly f) =
    letI x := unionFind (fourth_probe f) μ
    if x < dict_count (union_dict (fourth_probe f)) 0 then fourth_jet f x else 0 := by
  obtain ⟨hu, axis⟩ := h.mirrors.folded f hf
  --> hu : fourth_probe f < union_count;  axis : fourth_axis f < 2
  set p := fourth_probe f
  --> ⊢ (jet μ) (fourthOf bendPoly f) = if unionFind p μ < dict_count (union_dict p) 0 then fourth_jet f (unionFind p μ) else 0
  let term (k) := fourth_tilt f ^ k * jet μ (probeTerm p k 0 (probed bendPoly p (fourth_axis f)))
  have found {k n} (le : n ≤ k) (ne : term k ≠ 0) : unionFind p μ < dict_count (union_dict p) n :=
    (h.term_lt hu (right_ne_zero_of_mul ne)).trans_le (h.anti (h.union_lt hu) le)
  trans ∑ k ∈ range (flow_degree + 1), term k
  --> ⊢ (jet μ) (fourthOf bendPoly f) = ∑ k ∈ range (flow_degree + 1), term k
  · rw [fourthOf, probeTilt_eq, (h.tiltsTo (h.probe_lt hu) _).tilt_eq le_rfl]
    --> ⊢ (jet μ) (∑ k ∈ range (flow_degree + 1), ∑ l ∈ range (flow_degree + 1), (fourth_tilt f ^ k * 0 ^ l) • (tiltTerm (probeAxis p 0) (probeAxis p 1) k l) (probed bendPoly p (fourth_axis f))) = …
    simp [term, zero_pow_eq]
  --> ⊢ ∑ k ∈ range (flow_degree + 1), term k = …
  refine .symm <| ite_eq_of_ne_zero (fun ne => ?_) fun lt => ?_
  --> ne : ∑ k ∈ range (flow_degree + 1), term k ≠ 0  ⊢ unionFind p μ < dict_count (union_dict p) 0
  · obtain ⟨k, -, ne⟩ := exists_ne_zero_of_sum_ne_zero ne
    --> k : ℕ;  ne : term k ≠ 0
    exact found zero_le ne
  --> lt : unionFind p μ < dict_count (union_dict p) 0
  --> ⊢ fourth_jet f (unionFind p μ) = ∑ k ∈ range (flow_degree + 1), term k
  refine sum_subset_zero_on_sdiff (by grind) (fun k _ => by grind [@found k 1])
    fun k _ => ite_eq_of_ne_zero (found le_rfl) fun _ => ?_
  --> k : ℕ
  --> x✝¹ : k ∈ range (if unionFind p μ < dict_count (union_dict (fourth_probe f)) 1 then flow_degree + 1 else 1)
  --> x✝ : unionFind p μ < dict_count (union_dict (fourth_probe f)) k
  --> ⊢ fourth_tilt f ^ k * union_jet (fourth_probe f) (2 * order_number k 0 + fourth_axis f) (unionFind p μ) = term k
  rw [h.union_jet_eq hu lt, h.factor_eq (h.probe_lt hu) (by grind) axis]

end UnionFacts

end Jellium.Flow

end Flow.UnionFacts

section Flow.Tally

/-! # Intervals in one machine word

A function of the certificate returns just one number, but a sum of rounded products needs a bound
on its error too. A *tally* is a large base times the radius of an interval, plus its centre. So
tallies simply add. We keep the centre within some ratio of the radius, and then the word would
overflow before the two could be confused.

With the base 1000, say, the intervals `30 ± 2` and `-45 ± 3` would have the tallies 2030 and 2955.
Their sum 4985 is the tally of `-15 ± 5`. -/

open Numerics Finset

namespace Jellium.Flow

variable {base ratio tally fine under a b s t : ℕ} {x y : ℝ}

/-- The tally is that of an interval which contains `x`. But with the base zero, it only counts the
terms. -/
def Tallies (base ratio tally : ℕ) (x : ℝ) : Prop := (base = 0 → tally = 0 → x = 0) ∧
  (base ≠ 0 → ∃ (r : ℕ) (c : ℤ), tally = base * r + c ∧ |(c : ℝ)| ≤ ratio * r ∧ |x - c| ≤ r)

namespace Tallies

theorem zero (eq : x = 0) : Tallies base ratio 0 x := ⟨fun _ _ => eq, fun _ => ⟨0, 0, by simpa⟩⟩

theorem congr (h : Tallies base ratio tally x) (eq : x = y) : Tallies base ratio tally y := eq ▸ h

theorem mono (h : Tallies base a tally x) (le : a ≤ b) : Tallies base b tally x :=
  h.imp_right fun h ne => have ⟨r, c, eq, small, near⟩ := h ne; ⟨r, c, eq, by grw [small, le], near⟩

/-- Tallies add. -/
theorem add (ha : Tallies base ratio a x) (hb : Tallies base ratio b y) :
    Tallies base ratio (a + b) (x + y) := by
  refine ⟨fun zero _ => by rw [ha.1 zero (by omega), hb.1 zero (by omega), add_zero], fun ne => ?_⟩
  --> ne : base ≠ 0  ⊢ ∃ r c, ↑(a + b) = ↑base * ↑r + c ∧ |↑c| ≤ ↑ratio * ↑r ∧ |x + y - ↑c| ≤ ↑r
  obtain ⟨r, c, _⟩ := ha.2 ne
  --> r : ℕ;  c : ℤ;  h✝ : ↑a = ↑base * ↑r + c ∧ |↑c| ≤ ↑ratio * ↑r ∧ |x - ↑c| ≤ ↑r
  obtain ⟨r', c', _⟩ := hb.2 ne
  --> r' : ℕ;  c' : ℤ;  h✝ : ↑b = ↑base * ↑r' + c' ∧ |↑c'| ≤ ↑ratio * ↑r' ∧ |y - ↑c'| ≤ ↑r'
  exact ⟨r + r', c + c', by push_cast [mul_add]; /-> ⊢ ↑a + ↑b = ↑base * ↑r + ↑base * ↑r' + (c + c') ∧ |↑c + ↑c'| ≤ ↑ratio * ↑r + ↑ratio * ↑r' ∧ |x + y - (↑c + ↑c')| ≤ ↑r + ↑r' -/ grind⟩

theorem sum {ι : Type*} {s : Finset ι} {b : ι → ℕ} {x : ι → ℝ}
    (h : ∀ i ∈ s, Tallies base ratio (b i) (x i)) :
    Tallies base ratio (∑ i ∈ s, b i) (∑ i ∈ s, x i) := by
  induction s using cons_induction <;> simp_all [zero, add]

/-- A loop may skip what vanishes. -/
theorem skip {P : Prop} {_ : Decidable P} (yes : P → x = 0) (no : ¬P → Tallies base ratio tally x) :
    Tallies base ratio (if P then 0 else tally) x := by
  split_ifs with h
  --> h : P  ⊢ Tallies base ratio 0 x
  exacts [zero (yes h), no h]

end Tallies

/-- **The tally of a product.** -/
theorem Wide.tallies (hx : Wide s x) (hy : Wide t y) (fits : 0 < ratio ∧ ratio ≤ base)
    (large : 8 ≤ under) :
    Tallies base ratio (tally_times base ratio under s t) (2 ^ 62 / under * (x * y)) := by
  refine ⟨by omega, fun _ => ?_⟩
  --> x✝ : base ≠ 0
  --> ⊢ ∃ r c, ↑(tally_times base ratio under s t) = ↑base * ↑r + c ∧ |↑c| ≤ ↑ratio * ↑r ∧ |2 ^ 62 / ↑under * (x * y) - ↑c| ≤ ↑r
  set size := (signed_times s t / 2 + under / 2) / under with eq
  have small := (Nat.lt_mul_div_succ size fits.1).le
  --> small : size ≤ ratio * (size / ratio + 1)
  have code : tally_times base ratio under s t =
      signed_code (base * (size / ratio + 1)) under (signed_times s t) := by
    rw [signed_code, ← eq, (signed_times_spec s t).1]
    --> ⊢ tally_times base ratio under s t = if (s + t) % 2 = 0 then base * (size / ratio + 1) + size else base * (size / ratio + 1) - size
    rw [signed_times, Nat.mul_add_div two_pos, Nat.mod_div_self, add_zero] at eq
    --> eq : size = (s / 4294967296 * (t / 4294967296) + (s / 4294967296 * (t % 4294967296) + t / 4294967296 * (s % 4294967296)) / 4294967296 + under / 2) / under
    obtain sign | sign := (s + t).mod_two_eq_zero_or_one <;> simp [tally_times, ← eq, sign]
    --> sign : (s + t) % 2 = 1
    --> ⊢ base * (size / ratio + 1) + size - 2 * size = base * (size / ratio + 1) - size
    omega
  obtain ⟨abs, near⟩ := signed_code_near (by omega) (small.trans (Nat.mul_le_mul_right _ fits.2))
  --> abs : |↑(signed_code (base * (size / ratio + 1)) under (signed_times s t)) - ↑(base * (size / ratio + 1))| = ↑((signed_times s t / 2 + under / 2) / under)
  --> near : |signed_value (signed_times s t) / ↑under - (↑(signed_code (base * (size / ratio + 1)) under (signed_times s t)) - ↑(base * (size / ratio + 1)))| ≤ 1 / 2
  rw [← code] at abs near
  --> abs : |↑(tally_times base ratio under s t) - ↑(base * (size / ratio + 1))| = …
  --> near : |… - (↑(tally_times base ratio under s t) - ↑(base * (size / ratio + 1)))| ≤ 1 / 2
  refine ⟨size / ratio + 1, tally_times base ratio under s t - (base * (size / ratio + 1) : ℕ),
    by simp, ?_, ?_⟩ <;> simp only [Int.cast_sub, Int.cast_natCast]
  --> ⊢ |↑(tally_times base ratio under s t) - ↑(base * (size / ratio + 1))| ≤ ↑ratio * ↑(size / ratio + 1)
  · exact abs.trans_le (mod_cast small)
  --> ⊢ |2 ^ 62 / ↑under * (x * y) - (↑(tally_times base ratio under s t) - ↑(base * (size / ratio + 1)))| ≤ ↑(size / ratio + 1)
  grw [abs_sub_le _ (signed_value (signed_times s t) / under), near, div_mul_eq_mul_div, ← sub_div,
    abs_div, hx.times hy, Nat.abs_cast, ← large]
  --> ⊢ 4 / ↑8 + 1 / 2 ≤ ↑(size / ratio + 1)
  norm_num

/-! ## Reading a tally -/

/-- The certificate reads an interval from the tally, and that contains `x`. -/
def Encloses (base tally : ℕ) (x : ℝ) : Prop :=
  |x - signed_value (tally_centre base tally)| ≤ tally_radius base tally

/-- The bases that we can read. -/
def IsBase (base : ℕ) : Prop := 2 ^ 33 ∣ base ∧ base ∣ 2 ^ 60

theorem isBase_form (form : ℕ) : IsBase (tally_base form) :=
  ⟨pow_dvd_pow 2 (by omega), pow_dvd_pow 2 (by omega)⟩

/-- We can read a tally whose centre is less than half the base. -/
theorem encloses_of_lt {r : ℕ} {c : ℤ} (eq : tally = base * r + c) (small : |c| < base / 2)
    (near : |x - c| ≤ r) : Encloses base tally x := by
  rw [abs_lt] at small
  --> small : -(↑base / 2) < c ∧ c < ↑base / 2
  obtain ⟨low, rfl⟩ : ∃ low : ℕ, c = low - (base / 2 : ℕ) := ⟨(c + base / 2).toNat, by omega⟩
  rw [← Nat.cast_mul] at eq
  --> eq : ↑tally = ↑(base * r) + (↑low - ↑(base / 2))
  obtain ⟨high, same⟩ := (Nat.div_mod_unique (a := tally + base / 2) (b := base) (d := r) (c := low)
    (by omega)).2 (by omega)
  --> high : (tally + base / 2) / base = r;  same : (tally + base / 2) % base = low
  rw [Int.cast_sub, Int.cast_natCast, Int.cast_natCast] at near
  --> near : |x - (↑low - ↑(base / 2))| ≤ ↑r
  grw [Encloses, tally_centre, signed_sub_eq, tally_low, same, near, Nat.cast_le,
    tally_radius, high]
  --> ⊢ r ≤ if tally < 17293822569102704640 then r else 2 * tally
  have := Nat.le_mul_of_pos_left (n := base) r
  --> this : 0 < base → r ≤ base * r
  have := Nat.le_mul_of_pos_right (m := r) base
  --> this : 0 < r → base ≤ base * r
  split_ifs <;> omega

namespace IsBase

variable (h : IsBase base)
include h

theorem exists_eq : ∃ k, base = 2 ^ 33 * k ∧ tally_ratio base = 2 * k * k ∧ 0 < k ∧ k ≤ 2 ^ 27 := by
  obtain ⟨⟨k, rfl⟩, dvd⟩ := h
  --> k : ℕ;  dvd : 2 ^ 33 * k ∣ 2 ^ 60
  --> ⊢ ∃ k_1, 2 ^ 33 * k = 2 ^ 33 * k_1 ∧ tally_ratio (2 ^ 33 * k) = 2 * k_1 * k_1 ∧ 0 < k_1 ∧ k_1 ≤ 2 ^ 27
  have := And.intro (Nat.pos_of_dvd_of_pos dvd (by simp)) (Nat.le_of_dvd (by simp) dvd)
  --> this : 0 < 2 ^ 33 * k ∧ 2 ^ 33 * k ≤ 2 ^ 60
  exact ⟨k, rfl, congrArg₂ _ (by omega) (by omega), by omega⟩

theorem fits : 0 < tally_ratio base ∧ tally_ratio base ≤ base := by
  obtain ⟨k, rfl, eq, pos, le⟩ := h.exists_eq
  --> k : ℕ;  h : IsBase (2 ^ 33 * k);  eq : tally_ratio (2 ^ 33 * k) = 2 * k * k;  pos : 0 < k
  --> le : k ≤ 2 ^ 27  ⊢ 0 < tally_ratio (2 ^ 33 * k) ∧ tally_ratio (2 ^ 33 * k) ≤ 2 ^ 33 * k
  constructor <;> nlinarith

theorem low_lt (tally : ℕ) : tally_low base tally < base :=
  Nat.mod_lt _ (h.fits.1.trans_le h.fits.2)

theorem centre_le (tally : ℕ) : |signed_value (tally_centre base tally)| ≤ (base / 2 : ℕ) := by
  rw [abs_signed_value, Nat.cast_le]
  --> ⊢ tally_centre base tally / 2 ≤ base / 2
  grind only [tally_centre, signed_sub, h.low_lt tally]

/-- The centre and the radius can be read off, unless the tally is too large for that to matter. -/
theorem read (tallies : Tallies base (tally_ratio base) tally x) : Encloses base tally x := by
  obtain ⟨r, c, eq, small, near⟩ := tallies.2 (h.low_lt 0).ne_bot
  --> r : ℕ;  c : ℤ;  eq : ↑tally = ↑base * ↑r + c;  small : |↑c| ≤ ↑(tally_ratio base) * ↑r
  --> near : |x - ↑c| ≤ ↑r
  obtain ⟨k, rfl, ratio, pos, le⟩ := h.exists_eq
  --> k : ℕ;  h : IsBase (2 ^ 33 * k);  tallies : Tallies (2 ^ 33 * k) (tally_ratio (2 ^ 33 * k)) tally x
  --> eq : ↑tally = ↑(2 ^ 33 * k) * ↑r + c;  small : |↑c| ≤ ↑(tally_ratio (2 ^ 33 * k)) * ↑r
  --> ratio : tally_ratio (2 ^ 33 * k) = 2 * k * k;  pos : 0 < k;  le : k ≤ 2 ^ 27
  --> ⊢ Encloses (2 ^ 33 * k) tally x
  replace small : c.natAbs ≤ 2 * k * (k * r) := by
    rw [← mul_assoc, ← ratio]
    --> ⊢ c.natAbs ≤ tally_ratio (2 ^ 33 * k) * r
    rify
    --> ⊢ |↑c| ≤ ↑(tally_ratio (2 ^ 33 * k)) * ↑r
    exact small
  have bound := small.trans (Nat.mul_le_mul_right _ (Nat.mul_le_mul_left 2 le))
  --> bound : c.natAbs ≤ 2 * 2 ^ 27 * (k * r)
  have whole : tally = 2 ^ 33 * (k * r : ℕ) + c := by rw [eq]; push_cast; /-> ⊢ 8589934592 * ↑k * ↑r + c = 8589934592 * (↑k * ↑r) + c -/ ring
  by_cases lt : tally < 0xf000000000000000
  --> lt : tally < 17293822569102704640
  · have := Nat.mul_lt_mul_of_pos_left (show k * r < 2 ^ 31 by omega) (Nat.mul_pos two_pos pos)
    --> this : 2 * k * (k * r) < 2 * k * 2 ^ 31
    exact encloses_of_lt eq (abs_lt.2 (by omega)) near
  --> lt : ¬tally < 17293822569102704640
  grw [Encloses, tally_radius, ite_eq_right lt, abs_sub_le _ (c : ℝ), near, abs_sub, h.centre_le,
    ← Int.cast_abs, ← Nat.cast_natAbs]
  --> ⊢ ↑r + (↑c.natAbs + ↑(2 ^ 33 * k / 2)) ≤ ↑(2 * tally)
  have := Nat.le_mul_of_pos_left r pos
  --> this : r ≤ k * r
  norm_cast
  --> ⊢ r + (c.natAbs + 2 ^ 33 * k / 2) ≤ 2 * tally
  omega

/-- A finer tally has lost its leading digits, but a coarse one restores them. -/
theorem refined (coarse : Encloses base tally x) (tallies : Tallies base ratio fine (4096 * x)) :
    Encloses base (tally_refined base tally fine) x := by
  obtain ⟨r, c, eq, -, near⟩ := tallies.2 (h.low_lt 0).ne_bot
  --> r : ℕ;  c : ℤ;  eq : ↑fine = ↑base * ↑r + c;  near : |4096 * x - ↑c| ≤ ↑r
  obtain ⟨k, hk, -, pos, -⟩ := h.exists_eq
  --> k : ℕ;  hk : base = 2 ^ 33 * k;  pos : 0 < k
  unfold tally_refined
  --> ⊢ Encloses base (have old := tally_low base tally; have low := old + (tally_low base fine + 4096 * (base - old)) % base / 4096 - base / 8192; have radius := fine / base / 4096 + 4; if 0 < low ∧ low < base ∧ radius + tally_radius base tally < base / 8192 then base * radius + low - base / 2 else tally) x
  extract_lets old low radius
  --> old low radius : ℕ  ⊢ Encloses base (if … then base * radius + low - base / 2 else tally) x
  split_ifs with small
  swap
  --> small : ¬(0 < low ∧ low < base ∧ radius + tally_radius base tally < base / 8192)
  --> ⊢ Encloses base tally x
  · exact coarse
  --> small : 0 < low ∧ low < base ∧ radius + tally_radius base tally < base / 8192
  --> ⊢ Encloses base (base * radius + low - base / 2) x
  have lt : old < base := h.low_lt tally
  obtain ⟨half, even⟩ : ∃ half, base / 2 = half := exists_eq'
  -- The two intervals overlap, so their centres are close.
  have close : |c - 4096 * (old - half)| ≤ r + 4096 * tally_radius base tally := by
    rw [Encloses, tally_centre, signed_sub_eq, even] at coarse
    --> coarse : |x - (↑(tally_low base tally) - ↑half)| ≤ ↑(tally_radius base tally)
    rify
    --> ⊢ |↑c - 4096 * (↑old - ↑half)| ≤ ↑r + 4096 * ↑(tally_radius base tally)
    exact abs_le.2 (by constructor <;> linarith [abs_le.1 coarse, abs_le.1 near])
  rw [abs_le] at close
  --> close : -(↑r + 4096 * ↑(tally_radius base tally)) ≤ c - 4096 * (↑old - ↑half) ∧ c - 4096 * (↑old - ↑half) ≤ …
  have few : r < fine / base + 4096 := by
    by_contra! le
    --> le : fine / base + 4096 ≤ r  ⊢ False
    obtain ⟨more, rfl⟩ := Nat.exists_eq_add_of_le le
    --> more : ℕ;  eq : ↑fine = ↑base * ↑(fine / base + 4096 + more) + c
    --> near : |4096 * x - ↑c| ≤ ↑(fine / base + 4096 + more)
    --> close : -(↑(fine / base + 4096 + more) + 4096 * ↑(tally_radius base tally)) ≤ c - 4096 * (↑old - ↑half) ∧ c - 4096 * (↑old - ↑half) ≤ ↑(fine / base + 4096 + more) + 4096 * ↑(tally_radius base tally)
    --> le : fine / base + 4096 ≤ fine / base + 4096 + more
    rw [← Nat.cast_mul, mul_add, mul_add] at eq
    --> eq : ↑fine = ↑(base * (fine / base) + base * 4096 + base * more) + c
    have := fine.div_add_mod base
    --> this : base * (fine / base) + fine % base = fine
    have := fine.mod_lt lt.pos
    --> this : fine % base < base
    have := Nat.le_mul_of_pos_left more lt.pos
    --> this : more ≤ base * more
    omega
  -- Hence the fine centre is known from its remainder modulo the base.
  have digits : ((tally_low base fine + 4096 * (base - old)) % base : ℕ) =
      c - 4096 * (old - half) + half := by
    rw [tally_low, Nat.mod_add_mod, Int.natCast_mod, even]
    --> ⊢ ↑(fine + half + 4096 * (base - old)) % ↑base = c - 4096 * (↑old - ↑half) + ↑half
    refine ((Int.ediv_emod_unique (q := r + 2048) (by omega)).2 ?_).2
    --> ⊢ c - 4096 * (↑old - ↑half) + ↑half + ↑base * (↑r + 2048) = … ∧ 0 ≤ c - 4096 * (↑old - ↑half) + ↑half ∧ c - 4096 * (↑old - ↑half) + ↑half < ↑base
    rw [mul_add]
    --> ⊢ c - 4096 * (↑old - ↑half) + ↑half + (↑base * ↑r + ↑base * 2048) = … ∧ …
    omega
  have : base ≤ base * radius := Nat.le_mul_of_pos_right _ (by omega)
  refine encloses_of_lt (r := radius) (c := c / 4096) (by rw [← Nat.cast_mul]; /-> ⊢ ↑(base * radius + low - base / 2) = ↑(base * radius) + c / 4096 -/ omega)
    (abs_lt.2 (by omega)) ?_
  --> ⊢ |x - ↑(c / 4096)| ≤ ↑radius
  have : 4096 * (c / 4096) ≤ c ∧ c + r ≤ 4096 * (c / 4096 + radius) := by omega
  generalize c / 4096 = centre at this
  --> centre : ℤ;  this : 4096 * centre ≤ c ∧ c + ↑r ≤ 4096 * (centre + ↑radius)  ⊢ |x - ↑centre| ≤ ↑radius
  rify at this
  --> this : 4096 * ↑centre ≤ ↑c ∧ ↑c + ↑r ≤ 4096 * (↑centre + ↑radius)
  exact abs_le.2 (by constructor <;> linarith [abs_le.1 near])

end IsBase

theorem Encloses.abs_le (h : Encloses base tally x) : |x| ≤ tally_top base tally := by
  rw [tally_top, Nat.cast_add, ← abs_signed_value, ← sub_le_iff_le_add']
  --> ⊢ |x| - |signed_value (tally_centre base tally)| ≤ ↑(tally_radius base tally)
  exact (abs_sub_abs_le_abs_sub ..).trans h

/-- An upper bound on a product. It is negative if the two signs surely differ. -/
theorem Encloses.mul_le (hx : Encloses base a x) (hy : Encloses base b y) :
    x * y ≤ tally_product base a b := by
  simp only [tally_product]
  --> ⊢ x * y ≤ if (tally_centre base a + tally_centre base b) % 2 = 1 ∧ tally_radius base a ≤ tally_centre base a / 2 ∧ tally_radius base b ≤ tally_centre base b / 2 then -↑(tally_centre base a / 2 - tally_radius base a) * ↑(tally_centre base b / 2 - tally_radius base b) else ↑(tally_centre base a / 2 + tally_radius base a) * ↑(tally_centre base b / 2 + tally_radius base b)
  split_ifs with apart
  swap
  --> apart : ¬((tally_centre base a + tally_centre base b) % 2 = 1 ∧ tally_radius base a ≤ tally_centre base a / 2 ∧ tally_radius base b ≤ tally_centre base b / 2)
  --> ⊢ x * y ≤ ↑(tally_centre base a / 2 + tally_radius base a) * ↑(tally_centre base b / 2 + tally_radius base b)
  · grw [le_abs_self (x * y), abs_mul, hx.abs_le, hy.abs_le, tally_top, tally_top]
  --> apart : (tally_centre base a + tally_centre base b) % 2 = 1 ∧ tally_radius base a ≤ tally_centre base a / 2 ∧ tally_radius base b ≤ tally_centre base b / 2
  --> ⊢ x * y ≤ -↑(tally_centre base a / 2 - tally_radius base a) * ↑(tally_centre base b / 2 - tally_radius base b)
  have least {a x} (h : Encloses base a x) (le : tally_radius base a ≤ tally_centre base a / 2) :
      (tally_centre base a / 2 - tally_radius base a : ℕ) ≤ (-1) ^ tally_centre base a * x := by
    rw [Encloses, signed_value_eq] at h
    --> h : |x - (-1) ^ tally_centre base a * ↑(tally_centre base a / 2)| ≤ ↑(tally_radius base a)
    rw [Nat.cast_sub le]
    --> ⊢ ↑(tally_centre base a / 2) - ↑(tally_radius base a) ≤ (-1) ^ tally_centre base a * x
    obtain sign | sign := neg_one_pow_eq_or ℝ (tally_centre base a) <;> rw [sign] at h ⊢ <;>
      linarith [_root_.abs_le.1 h]
  have := mul_le_mul_of_nonneg (least hx apart.2.1) (least hy apart.2.2) (Nat.cast_nonneg _)
    ((Nat.cast_nonneg _).trans (least hy apart.2.2))
  --> this : ↑(tally_centre base a / 2 - tally_radius base a) * ↑(tally_centre base b / 2 - tally_radius base b) ≤ (-1) ^ tally_centre base a * x * ((-1) ^ tally_centre base b * y)
  rw [mul_mul_mul_comm, ← pow_add, (Nat.odd_iff.2 apart.1).neg_one_pow] at this
  --> this : … ≤ -1 * (x * y)
  linarith

end Jellium.Flow

end Flow.Tally

section Flow.FieldFacts

/-! # The fields that the certificate multiplies

The first four *fields* have a polynomial for each variable, its *head*. They are the gradient of
the leads and the push, each followed by a majorant, which has one jet for each block. The other
fields are single polynomials. The certificate rounds all their jets to wide numbers. -/

open Numerics Finset

namespace Jellium.Flow

variable {a b c f g n t v ratio under : ℕ} {α β μ : Multiset ℕ}

/-- The assertions about the fields. -/
structure FieldFacts : Prop extends UnionFacts where
  rounded : ∀ f < field_count, 0 < field_unit f ∧
    dict_count (field_dict f) (field_level f) ≤ span_length 0 f ∧
    ∀ t < span_length 0 f, field_wide (field_start f + t) < 0x7e00000000000000
  headed : ∀ f < 4, letI g := field_heads f
    field_unit f = field_unit (2 * (f / 2)) ∧ 0 < graph_size g ∧ ∀ x < graph_size g,
      ∀ i < graph_width g x, graph_step g x (graph_variable g x i) < span_length 0 f

theorem lt_fields (lt : f < 4) : f < field_count := lt.trans_le le_self_add

/-- The field has a majorant. -/
def IsFine (f : ℕ) : Prop := f = 0 ∨ f = 2

theorem IsFine.succ_lt (h : IsFine f) : f + 1 < 4 := by cases h <;> omega

theorem IsFine.lt (h : IsFine f) : f < 4 := Nat.lt_of_succ_lt h.succ_lt

theorem IsFine.dict_eq (h : IsFine f) : f + 2 = field_dict f ∧ f + 3 = field_dict (f + 1) := by
  simp [field_dict, h.lt, h.succ_lt]

/-- The number of a monomial in the dictionary of field `f`, if that is placed at `n`. -/
noncomputable abbrev fieldFind (f n : ℕ) (μ : Multiset ℕ) := dictFind (field_dict f) n μ

/-- The field can have terms with that monomial. -/
abbrev HasRow (f n : ℕ) (μ : Multiset ℕ) : Prop :=
  fieldFind f n μ < dict_count (field_dict f) (field_level f)

/-- The row of their heads. -/
noncomputable abbrev rowOf (f n : ℕ) (μ : Multiset ℕ) := graph_row (field_heads f) (fieldFind f n μ)

/-- The number of the term with the head `v`, or else zero. -/
noncomputable def fieldTerm (f n : ℕ) (μ : Multiset ℕ) (v : ℕ) : ℕ :=
  graph_step (field_heads f) (fieldFind f n μ) (v - 2 * n)

/-- Its jet. -/
noncomputable def fieldAt (f n : ℕ) (μ : Multiset ℕ) (v : ℕ) : ℝ :=
  if fieldTerm f n μ v ≠ 0 then field_jet f (fieldTerm f n μ v) else 0

/-- The jets of a single polynomial, whose terms are the monomials of level `l`. -/
noncomputable def valueAt (f l n : ℕ) (μ : Multiset ℕ) : ℝ :=
  if fieldFind f n μ < dict_count (field_dict f) l then field_jet f (fieldFind f n μ) else 0

theorem fieldTerm_push (hc : c < 2) : fieldTerm (2 + c) = pushTerm c := by
  ext
  --> x✝¹ : Multiset ℕ  ⊢ fieldTerm (2 + c) x✝² x✝¹ x✝ = pushTerm c x✝² x✝¹ x✝
  interval_cases c <;> simp [fieldTerm, pushTerm, field_heads, fieldFind, field_dict]

/-- A sum over the heads runs over the sites, and the two axes of each. -/
theorem finsum_heads (y : ℕ → ℝ) : ∑ᶠ v, fieldAt f n μ v * y v =
    ∑ s ∈ range (2 ^ 16 + n), ∑ c ∈ range 2, fieldAt f n μ (2 * s + c) * y (2 * s + c) := by
  rw [finsum_eq_sum_range (n := 2 * (2 ^ 16 + n)), sum_range_mul]
  --> ⊢ ∀ (v : ℕ), 2 * (2 ^ 16 + n) ≤ v → fieldAt f n μ v * y v = 0
  exact fun v le => mul_eq_zero_of_left
    (ite_eq_right fun ne => by have := (of_graph_step ne).1; omega) _

namespace FieldFacts

variable (h : FieldFacts)
include h

theorem dict_lt (hf : f < field_count) : field_dict f < dict_total := by
  unfold field_dict
  --> ⊢ (if f < 4 then f + 2 else union_dict ((f - 4) / factor_count)) < dict_total
  split_ifs
  --> h✝ : f < 4  ⊢ f + 2 < dict_total
  · exact h.lt_total _
  --> h✝ : ¬f < 4  ⊢ union_dict ((f - 4) / factor_count) < dict_total
  · exact h.union_lt (.trans_le (Nat.div_lt_of_lt_mul (by grind [field_count])) h.mirrors.unions.1)

/-- The table `field_wide` holds the rounded jets, in each field's own unit. -/
theorem wide_jet (hf : f < field_count) (lt : t < span_length 0 f) :
    Wide (field_wide (field_start f + t)) (field_jet f t / field_unit f) := by
  have small := (h.rounded f hf).2.2 t lt
  --> small : field_wide (field_start f + t) < 9079256848778919936
  simp only [field_wide, field_start, span_owner_eq hf lt, Nat.add_sub_cancel_left] at small ⊢
  --> small : signed_near (field_jet f t / field_unit f) < 9079256848778919936
  --> ⊢ Wide (signed_near (field_jet f t / field_unit f)) (field_jet f t / field_unit f)
  exact wide_near small

theorem wide_value (hf : f < field_count) (row : HasRow f n μ) :
    Wide (field_wide (field_start f + fieldFind f n μ))
      (valueAt f (field_level f) n μ / field_unit f) := by
  rw [valueAt, ite_eq_left row]
  --> ⊢ Wide (field_wide (field_start f + fieldFind f n μ)) (field_jet f (fieldFind f n μ) / field_unit f)
  exact h.wide_jet hf (row.trans_le (h.rounded f hf).2.1)

/-! ## Heads -/

theorem fieldTerm_lead (lead : f < 2) :
    fieldTerm f n μ v = if fieldFind f n (v ::ₘ μ) < dict_count (field_dict f) 0 then
      fieldFind f n (v ::ₘ μ) else 0 := by
  rw [← h.step_find (h.dict_lt (lt_fields (by omega)))]
  --> ⊢ fieldTerm f n μ v = graph_step (dict_graph (field_dict f) 0) (dictFind (field_dict f) n μ) (v - 2 * n)
  interval_cases f <;> rfl

/-- In a gradient, the head is just one more variable. -/
theorem fieldAt_eq (lead : f < 2) : fieldAt f n μ v = valueAt f 0 n (v ::ₘ μ) := by
  simp +contextual [fieldAt, valueAt, h.fieldTerm_lead lead, -not_lt,
    h.find_eq_zero (h.dict_lt (f := f) (lt_fields (by omega)))]

/-- In a gradient, a monomial has all the heads of its multiples. -/
theorem fieldTerm_left (lead : f < 2) {ρ} (ne : fieldTerm f n (μ + ρ) v ≠ 0) :
    fieldTerm f n μ v ≠ 0 := by
  have hd := h.dict_lt (f := f) (lt_fields (by omega))
  --> hd : field_dict f < dict_total
  rw [h.fieldTerm_lead lead, ite_ne_right_iff] at ne ⊢
  --> ne : fieldFind f n (v ::ₘ (μ + ρ)) < dict_count (field_dict f) 0 ∧ fieldFind f n (v ::ₘ (μ + ρ)) ≠ 0
  --> ⊢ fieldFind f n (v ::ₘ μ) < dict_count (field_dict f) 0 ∧ fieldFind f n (v ::ₘ μ) ≠ 0
  exact ⟨(h.dict hd n).left (Multiset.cons_add v μ ρ ▸ ne.1), by simp [h.find_eq_zero hd]⟩

section Headed

variable (hf : f < 4)
include hf

theorem heads_size : graph_size (field_heads f) = dict_count (field_dict f) (field_level f) := by
  interval_cases f
  --> hf : 0 < 4  ⊢ graph_size (field_heads 0) = dict_count (field_dict 0) (field_level 0)
  exacts [h.size_eq (h.lt_total 2), h.size_eq (h.lt_total 3), (h.pushes 0 two_pos).1,
    (h.pushes 1 one_lt_two).1]

theorem of_fieldTerm (ne : fieldTerm f n μ v ≠ 0) : HasRow f n μ ∧ v < 2 ^ 17 + 2 * n :=
  (of_graph_step ne).1.imp (·.trans_eq (h.heads_size hf)) (by omega)

theorem of_fieldAt (ne : fieldAt f n μ v ≠ 0) : HasRow f n μ ∧ v < 2 ^ 17 + 2 * n :=
  h.of_fieldTerm hf (ite_ne_right_iff.1 ne).1

theorem wide_term (ne : fieldTerm f n μ v ≠ 0) :
    Wide (field_wide (field_start f + fieldTerm f n μ v)) (fieldAt f n μ v / field_unit f) := by
  rw [fieldAt, ite_eq_left ne]
  --> ⊢ Wide (field_wide (field_start f + fieldTerm f n μ v)) (field_jet f (fieldTerm f n μ v) / field_unit f)
  exact h.wide_jet (lt_fields hf)
    (forall_steps (P := (graph_step _ · · < _)) ne (h.headed f hf).2.2)

/-- **The dot product of two rows.** -/
theorem tallies_dot (hg : g < 4) (fits : 0 < ratio ∧ ratio ≤ 2 ^ 41) (large : 8 ≤ under) :
    Tallies (2 ^ 41) ratio
      (row_dot ratio under (field_start f) (field_start g) (rowOf f a α) (rowOf g b β) a b)
      (2 ^ 62 / (field_unit f * field_unit g) / under *
        ∑ᶠ v, fieldAt f a α v * fieldAt g b β v) := by
  unfold row_dot
  extract_lets times term
  --> times : ℕ → ℕ → ℕ;  term : ℕ → ℕ
  --> ⊢ Tallies (2 ^ 41) ratio (∑ i ∈ range (row_length (rowOf f a α)), term (row_word (rowOf f a α) i)) …
  have two (x y) :
      times (word_entry x 0) (word_entry y 0) + times (word_entry x 1) (word_entry y 1) =
        ∑ c ∈ range 2, times (word_entry x c) (word_entry y c) := by simp [sum_range_succ]
  simp only [term, two, row_find_eq, row_word]
  rw [(isRow_graph _ _).sum_meet fun _ x y =>
    ∑ c ∈ range 2, times (word_entry x c) (word_entry y c), finsum_meet, finsum_heads, mul_sum]
  --> ⊢ Tallies (2 ^ 41) ratio (∑ s ∈ range (2 ^ 16 + a), meet step_word (fun x x_1 y => ∑ c ∈ range 2, times (word_entry x_1 c) (word_entry y c)) (graph_row (field_heads f) (fieldFind f a α)) (rowOf g b β) a b s) (∑ i ∈ range (2 ^ 16 + a), … * ∑ c ∈ range 2, fieldAt f a α (2 * i + c) * fieldAt g b β (2 * i + c))
  refine .sum fun s _ => ?_
  --> s : ℕ;  x✝ : s ∈ range (2 ^ 16 + a)
  --> ⊢ Tallies (2 ^ 41) ratio (meet step_word … … (rowOf g b β) a b s) (… * ∑ c ∈ range 2, fieldAt f a α (2 * s + c) * fieldAt g b β (2 * s + c))
  rw [meet, ite_eq_right_iff.2 (by rintro (zero | zero) <;> simp [times, zero]), mul_sum]
  --> ⊢ Tallies (2 ^ 41) ratio (∑ c ∈ range 2, times (word_entry (findWord step_word … (s - a)) c) (word_entry (findWord step_word (rowOf g b β) (s - b)) c)) (∑ i ∈ range 2, … * (fieldAt f a α (2 * s + i) * fieldAt g b β (2 * s + i)))
  refine .sum fun c lt => ?_
  --> c : ℕ;  lt : c ∈ range 2
  --> ⊢ Tallies (2 ^ 41) ratio (times … …) (… * (fieldAt f a α (2 * s + c) * fieldAt g b β (2 * s + c)))
  simp only [rowOf, ← graph_step_sub (mem_range.1 lt), ← fieldTerm.eq_1]
  --> ⊢ Tallies (2 ^ 41) ratio (times (fieldTerm f a α (2 * s + c)) (fieldTerm g b β (2 * s + c))) …
  exact .skip (by rintro (zero | zero) <;> simp [fieldAt, zero]) fun ne =>
    ((h.wide_term hf (not_or.1 ne).1).tallies (h.wide_term hg (not_or.1 ne).2) fits large).congr
      (by ring)

end Headed

/-! ## Majorants -/

variable (fine : IsFine f)
include fine

/-- The numerics add up the squares in a block, one index at a time. -/
theorem field_block_eq {k} (lt : k < dict_count (field_dict (f + 1)) 0) (hv : v % 2 = 0) :
    field_block f v (fieldFind f n μ) k =
      pairs.tensorSum (dictSpelt (field_dict (f + 1)) n k) fun ν =>
        ∑ w ∈ pairs.axes (v + 2 * n), fieldAt f n (μ + ν) w ^ 2 := by
  have hd := h.dict_lt (lt_fields fine.succ_lt)
  --> hd : field_dict (f + 1) < dict_total
  have axes {v} (hv : v % 2 = 0) (F : ℕ → ℝ) :
      ∑ w ∈ pairs.axes (v + 2 * n), F w = ∑ c ∈ range 2, F (v + c + 2 * n) := by
    simp [hv, sum_range_succ, add_right_comm]
  induction k, lt using (h.automaton hd).induction generalizing μ with rw [field_block]
  | zero =>
    --> pos✝ : 0 < dict_count (field_dict (f + 1)) 0
    --> ⊢ (∑ c ∈ range 2, if 0 ≤ dict_parent (f + 3) 0 then field_fine f (graph_step (field_heads f) (fieldFind f n μ) (v + c)) ^ 2 else field_block f v (dict_step (f + 2) (fieldFind f n μ) (dict_last (f + 3) 0 + c)) (dict_parent (f + 3) 0)) = pairs.tensorSum (dictSpelt (field_dict (f + 1)) n 0) …
    rw [dictSpelt, spelt_zero, Slots.tensorSum_zero, axes hv]
    --> ⊢ … = ∑ c ∈ range 2, fieldAt f n (μ + 0) (v + c + 2 * n) ^ 2
    obtain rfl | rfl := fine <;> simp +contextual [fieldAt, fieldTerm, field_jet, field_fine]
  | cons k lt ne older ih =>
    --> ne : k ≠ 0;  older : dict_parent (field_dict (f + 1)) k < k
    --> ih : ∀ {μ : Multiset ℕ}, field_block f v (fieldFind f n μ) (dict_parent (field_dict (f + 1)) k) = pairs.tensorSum (dictSpelt (field_dict (f + 1)) n (dict_parent (field_dict (f + 1)) k)) fun ν => ∑ w ∈ pairs.axes (v + 2 * n), fieldAt f n (μ + ν) w ^ 2
    --> ⊢ (∑ c ∈ range 2, if k ≤ dict_parent (f + 3) k then field_fine f (graph_step (field_heads f) (fieldFind f n μ) (v + c)) ^ 2 else field_block f v (dict_step (f + 2) (fieldFind f n μ) (dict_last (f + 3) k + c)) (dict_parent (f + 3) k)) = …
    rw [dictSpelt, (h.automaton hd).spelt_eq lt ne, Slots.tensorSum_cons,
      axes (by grind only [h.patterns.2 _ hd k lt, fine.dict_eq, IsFine])]
    --> ⊢ … = ∑ c ∈ range 2, pairs.tensorSum (spelt (dict_parent (field_dict (f + 1))) (dict_last (field_dict (f + 1))) (2 * n) (dict_parent (field_dict (f + 1)) k)) fun μ_1 => ∑ w ∈ pairs.axes (v + 2 * n), fieldAt f n (μ + (dict_last (field_dict (f + 1)) k + c + 2 * n) ::ₘ μ_1) w ^ 2
    simp only [Multiset.add_cons, ← Multiset.cons_add, ← ih, older.not_ge, ite_false, fine.dict_eq,
      h.find_cons (h.dict_lt (lt_fields fine.lt)), Nat.add_sub_cancel]

/-- The next field is a majorant of this one. -/
theorem majorises (n : ℕ) : pairs.Majorises (fieldAt (f + 1) n) (fieldAt f n) := by
  have hd := h.dict_lt (lt_fields fine.succ_lt)
  --> hd : field_dict (f + 1) < dict_total
  have coarse (t) : √(field_block f (dict_last (f + 3) t) 0 (dict_parent (f + 3) t)) ≤
      field_jet (f + 1) t := by
    obtain rfl | rfl := fine <;> exact Real.sqrt_le_sqrt (le_add_of_nonneg_right (by norm_num))
  have block {m v} (lt : dictFind _ n m < _) (hv : v % 2 = 0) :=
    h.spelt_find hd lt ▸ h.field_block_eq (μ := 0) (n := n) fine lt hv
  --> block : ∀ {m : Multiset ℕ} {v : ℕ}, dictFind (field_dict (f + 1)) n m < dict_count (field_dict (f + 1)) 0 → v % 2 = 0 → field_block f v (fieldFind f n 0) (dictFind (field_dict (f + 1)) n m) = pairs.tensorSum m fun ν => ∑ w ∈ pairs.axes (v + 2 * n), fieldAt f n (0 + ν) w ^ 2
  simp only [readWord_zero, zero_add, ← fine.dict_eq.2] at block
  --> block : ∀ {m : Multiset ℕ} {v : ℕ}, dictFind (f + 3) n m < dict_count (f + 3) 0 → v % 2 = 0 → field_block f v 0 (dictFind (f + 3) n m) = pairs.tensorSum m fun ν => ∑ x ∈ pairs.axes (v + 2 * n), fieldAt f n ν x ^ 2
  intro m s
  -- There is nothing to show for a block that vanishes.
  --> m : Multiset ℕ;  s : ℕ
  --> ⊢ √(pairs.tensorSum m fun μ => ∑ v ∈ pairs.axes s, fieldAt f n μ v ^ 2) ≤ fieldAt (f + 1) n m s
  by_cases some : ∃ μ v, μ.map pairs.slot = m ∧ pairs.slot v = s ∧ fieldAt f n μ v ≠ 0
  swap
  --> some : ¬∃ μ v, Multiset.map pairs.slot μ = m ∧ pairs.slot v = s ∧ fieldAt f n μ v ≠ 0
  · rw [pairs.tensorSum_congr (g := fun _ => 0) fun μ eq => sum_eq_zero fun v mem =>
      by_contra fun ne => some ⟨μ, v, eq, pairs.mem_axes.1 mem, by simpa using ne⟩,
      Slots.tensorSum, lineSum_zero, zero_div, Real.sqrt_zero]
    --> ⊢ 0 ≤ fieldAt (f + 1) n m s
    exact ite_nonneg ((Real.sqrt_nonneg _).trans (coarse _)) le_rfl
  --> some : ∃ μ v, Multiset.map pairs.slot μ = m ∧ pairs.slot v = s ∧ fieldAt f n μ v ≠ 0
  obtain ⟨μ, v, rfl, rfl, ne⟩ := some
  --> μ : Multiset ℕ;  v : ℕ;  ne : fieldAt f n μ v ≠ 0
  --> ⊢ √(pairs.tensorSum (Multiset.map pairs.slot μ) fun μ => ∑ v ∈ pairs.axes (pairs.slot v), fieldAt f n μ v ^ 2) ≤ fieldAt (f + 1) n (Multiset.map pairs.slot μ) (pairs.slot v)
  obtain rfl | rfl := fine.symm
  --> fine : IsFine 2;  hd : field_dict (2 + 1) < dict_total
  --> coarse : ∀ (t : ℕ), √(field_block 2 (dict_last (2 + 3) t) 0 (dict_parent (2 + 3) t)) ≤ field_jet (2 + 1) t
  --> block : ∀ {m : Multiset ℕ} {v : ℕ}, dictFind (2 + 3) n m < dict_count (2 + 3) 0 → v % 2 = 0 → field_block 2 v 0 (dictFind (2 + 3) n m) = pairs.tensorSum m fun ν => ∑ x ∈ pairs.axes (v + 2 * n), fieldAt 2 n ν x ^ 2
  --> ne : fieldAt 2 n μ v ≠ 0
  --> ⊢ √(pairs.tensorSum (Multiset.map pairs.slot μ) fun μ => ∑ v ∈ pairs.axes (pairs.slot v), fieldAt 2 n μ v ^ 2) ≤ fieldAt (2 + 1) n (Multiset.map pairs.slot μ) (pairs.slot v)
  · have term :=
      (h.of_pushTerm two_pos (fieldTerm_push two_pos ▸ (ite_ne_right_iff.1 ne).1)).2.2.2.2.2 rfl
    --> term : pushTerm 1 n (Multiset.map pairs.slot μ) (pairs.slot v) ≠ 0
    obtain ⟨⟨lt, -⟩, -, parent, last, -⟩ := h.of_pushTerm one_lt_two term
    --> lt : dictFind (4 + 1) n (Multiset.map pairs.slot μ) < dict_count (4 + 1) 0
    --> parent : dict_parent (4 + 1) (pushTerm 1 n (Multiset.map pairs.slot μ) (pairs.slot v)) = dictFind (4 + 1) n (Multiset.map pairs.slot μ)
    --> last : dict_last (4 + 1) (pushTerm 1 n (Multiset.map pairs.slot μ) (pairs.slot v)) + 2 * n = pairs.slot v
    grw [fieldAt, fieldTerm_push one_lt_two, ite_eq_left term, ← coarse]
    --> ⊢ … ≤ √(field_block 2 (dict_last (2 + 3) (pushTerm 1 n (Multiset.map pairs.slot μ) (pairs.slot v))) 0 (dict_parent (2 + 3) (pushTerm 1 n (Multiset.map pairs.slot μ) (pairs.slot v))))
    simp only [Nat.reduceAdd] at parent last block ⊢
    --> block : ∀ {m : Multiset ℕ} {v : ℕ}, dictFind 5 n m < dict_count 5 0 → v % 2 = 0 → field_block 2 v 0 (dictFind 5 n m) = …
    --> parent : dict_parent 5 … = dictFind 5 n (Multiset.map pairs.slot μ)
    --> last : dict_last 5 (pushTerm 1 n (Multiset.map pairs.slot μ) (pairs.slot v)) + 2 * n = pairs.slot v
    --> ⊢ … ≤ √(field_block 2 (dict_last 5 …) 0 (dict_parent 5 …))
    rw [parent, block lt (by grind only [pairs_slot]), last]
  -- In a gradient, any variable of the block can serve as the head.
  --> fine : IsFine 0;  hd : field_dict (0 + 1) < dict_total
  --> coarse : ∀ (t : ℕ), √(field_block 0 (dict_last (0 + 3) t) 0 (dict_parent (0 + 3) t)) ≤ field_jet (0 + 1) t
  --> block : ∀ {m : Multiset ℕ} {v : ℕ}, dictFind (0 + 3) n m < dict_count (0 + 3) 0 → v % 2 = 0 → field_block 0 v 0 (dictFind (0 + 3) n m) = pairs.tensorSum m fun ν => ∑ x ∈ pairs.axes (v + 2 * n), fieldAt 0 n ν x ^ 2
  --> ne : fieldAt 0 n μ v ≠ 0
  --> ⊢ √(pairs.tensorSum (Multiset.map pairs.slot μ) fun μ => ∑ v ∈ pairs.axes (pairs.slot v), fieldAt 0 n μ v ^ 2) ≤ fieldAt (0 + 1) n (Multiset.map pairs.slot μ) (pairs.slot v)
  have whole (m s) : (pairs.tensorSum m fun μ => ∑ v ∈ pairs.axes s, fieldAt 0 n μ v ^ 2) =
      pairs.tensorSum (s ::ₘ m) (valueAt 0 0 n · ^ 2) := by
    simp only [h.fieldAt_eq two_pos, Slots.tensorSum_cons, (pairs.isWeighted m).map_sum]
  rw [h.fieldAt_eq two_pos] at ne
  --> ne : valueAt 0 0 n (v ::ₘ μ) ≠ 0
  have lt := h.pattern_lt (h.lt_total 2) (ite_ne_right_iff.1 ne).1 rfl
  --> lt : dictFind (2 + 1) n (Multiset.map pairs.slot (v ::ₘ μ)) < dict_size (2 + 1)
  rw [Multiset.map_cons, dict_size] at lt
  --> lt : dictFind (2 + 1) n (pairs.slot v ::ₘ Multiset.map pairs.slot μ) < dict_count (2 + 1) 0
  obtain ⟨ν, eq, parent, older, -⟩ := h.exists_cons (h.lt_total 3) lt Multiset.cons_ne_zero
  --> ν : Multiset ℕ
  --> eq : pairs.slot v ::ₘ Multiset.map pairs.slot μ = (dict_last 3 (dictFind 3 n (pairs.slot v ::ₘ Multiset.map pairs.slot μ)) + 2 * n) ::ₘ ν
  --> parent : dict_parent 3 (dictFind 3 n (pairs.slot v ::ₘ Multiset.map pairs.slot μ)) = dictFind 3 n ν
  --> older : dictFind 3 n ν < dict_count 3 0
  simp only [Nat.reduceAdd] at coarse block lt ⊢
  --> coarse : ∀ (t : ℕ), √(field_block 0 (dict_last 3 t) 0 (dict_parent 3 t)) ≤ field_jet 1 t
  --> block : ∀ {m : Multiset ℕ} {v : ℕ}, dictFind 3 n m < dict_count 3 0 → v % 2 = 0 → field_block 0 v 0 (dictFind 3 n m) = …
  --> lt : dictFind 3 n (pairs.slot v ::ₘ Multiset.map pairs.slot μ) < dict_count 3 0
  --> ⊢ … ≤ fieldAt 1 n (Multiset.map pairs.slot μ) (pairs.slot v)
  grw [h.fieldAt_eq one_lt_two, valueAt, fieldFind, show field_dict 1 = 3 from rfl, ite_eq_left lt,
    ← coarse, parent, block older (by grind only [h.patterns.2 3 hd _ lt]), whole, whole, ← eq]

end FieldFacts

end Jellium.Flow

end Flow.FieldFacts

section Flow.LineFacts

/-! # The lines between two fields, from their certificate

A diagram of a product has some lines that join its two factors. The certificate adds them one at a
time, in decreasing order, for as long as both dictionaries allow.

The fields `f` and `g` are placed at `a` and `b`, and already have the monomials `α` and `β`. The
same recursion will also serve `LaneFacts`. So its `mode` is either the ratio of a tally or a number
of lanes, and only the lanes need a third monomial `γ`. -/

open Numerics Finset

namespace Jellium.Flow

variable {mode F G A B f g a b v x y z last copies under room : ℕ} {α β γ μ : Multiset ℕ}
  {S : Finset (Multiset ℕ)}

/-- The product of the factorials of a monomial's exponents. -/
def factorialOf (μ : Multiset ℕ) : ℕ := ∏ v ∈ μ.toFinset, (μ.count v).factorial

theorem factorialOf_cons : factorialOf (v ::ₘ μ) = factorialOf μ * (μ.count v + 1) := by
  have step (w) : ((v ::ₘ μ).count w).factorial =
      (μ.count w).factorial * if w = v then μ.count v + 1 else 1 := by
    split_ifs <;> simp [*, Nat.factorial_succ, mul_comm]
  simp only [factorialOf, step, prod_mul_distrib, Multiset.toFinset_cons]
  --> ⊢ ((∏ x ∈ insert v μ.toFinset, (Multiset.count x μ).factorial) * ∏ x ∈ insert v μ.toFinset, if x = v then Multiset.count v μ + 1 else 1) = (∏ x ∈ μ.toFinset, (Multiset.count x μ).factorial) * (Multiset.count v μ + 1)
  rw [prod_insert_of_eq_one_if_notMem] <;> simp +contextual

theorem inv_factorialOf : (factorialOf μ : ℝ)⁻¹ = lineWeight μ := by
  induction μ using Multiset.induction with
  --> ⊢ (↑(factorialOf 0))⁻¹ = lineWeight 0
  | empty => simp [factorialOf]
  --> v : ℕ;  ih : (↑(factorialOf μ))⁻¹ = lineWeight μ
  --> ⊢ (↑(factorialOf (v ::ₘ μ)))⁻¹ = lineWeight (v ::ₘ μ)
  | cons v μ ih => simp [factorialOf_cons, lineWeight_cons, ih, inv_mul_eq_div]

/-- The product of two fields' jets, summed over their heads if they have any. -/
noncomputable def endsAt (f g a b : ℕ) (α β : Multiset ℕ) : ℝ :=
  if f < 4 then ∑ᶠ v, fieldAt f a α v * fieldAt g b β v
  else valueAt f (field_level f) a α * valueAt g (field_level g) b β

/-- The sum of that over the lines between them. -/
noncomputable def linesAt (f g a b : ℕ) (α β : Multiset ℕ) : ℝ :=
  ∑ᶠ ρ, lineWeight ρ * endsAt f g a b (α + ρ) (β + ρ)

/-- The certificate's version of `endsAt`, in which `α` has the sibling `γ`. -/
noncomputable def endsOf (mode f g a b : ℕ) (α γ β : Multiset ℕ) : ℕ → ℕ :=
  product_ends mode (product_name f) (product_name g) a b (fieldFind f a α) (fieldFind f a γ)
    (fieldFind g b β)

/-- Its version of `linesAt`. -/
noncomputable abbrev linesOf (mode f g a b : ℕ) (α γ β : Multiset ℕ) : ℕ → ℕ :=
  product_diagrams mode (product_name f) (product_name g) (field_lines f) (field_lines g) a b
    (fieldFind f a α) (fieldFind f a γ) (fieldFind g b β)

theorem product_lines_eq_zero (out : graph_size A ≤ x ∨ graph_size B ≤ y) :
    product_lines mode F G A B a b x z y last copies under room = 0 := by
  rw [product_lines, show min (graph_row A x) (graph_row B y) = 0 from
    Nat.min_eq_zero_iff.2 (out.imp (ite_eq_right ·.not_gt) (ite_eq_right ·.not_gt))]
  simp only [row_length_zero, sum_range_zero]

/-- The diagram with no lines is added separately. -/
theorem product_diagrams_eq : product_diagrams mode F G A B a b x z y under =
    product_ends mode F G a b x z y under +
      product_lines mode F G A B a b x z y (2 * (0x40000 + a)) 0 under 16 :=
  congrArg _ (ite_eq_right_iff.2 fun out => (product_lines_eq_zero out).symm)

/-- The recursion, without its hash tables. -/
theorem product_lines_eq : product_lines mode F G A B a b x z y last copies under (room + 1) =
    ∑ v ∈ range (last + 1),
      letI x' := graph_step A x (v - 2 * a)
      letI z' := graph_step A z (v - 2 * a)
      letI y' := graph_step B y (v - 2 * b)
      letI more := if v = last then copies + 1 else 1
      if last < v ∨ x' = 0 ∨ y' = 0 then 0 else product_ends mode F G a b x' z' y' (under * more) +
        product_lines mode F G A B a b x' z' y' v more (under * more) room := by
  rw [product_lines.eq_def, ← finsum_pairs (n := last + 1) _ (by grind)]
  extract_lets left right short long c d line both term
  --> left right short long c d : ℕ;  line : ℕ → ℕ → ℕ → ℕ → ℕ;  both : ℕ → ℕ → ℕ → ℕ;  term : ℕ → ℕ
  --> ⊢ (long)
  have late {s} (lt : last / 2 < s) (p q) : both s p q = 0 :=
    Nat.add_eq_zero_iff.2 ⟨ite_eq_left (by omega), ite_eq_left (by omega)⟩
  trans ∑ᶠ s, meet step_word both left right a b s
  --> ⊢ ∑ i ∈ range (row_length short), term (row_word short i) = ∑ᶠ (s : ℕ), meet step_word both left right a b s
  · simp only [term, c, d, short, long, min_def_lt, max_def_lt, row_find_eq, row_word]
    clear_value both
    split_ifs <;> [skip; rw [meet_comm]] <;> rw [← (isRow_graph _ _).sum_meet] <;>
      exact sum_congr rfl (by clear * - late; grind)
  refine finsum_congr fun s => ?_
  --> s : ℕ  ⊢ (long)
  simp only [sum_range, graph_step_sub (Fin.is_lt _)]
  refine ite_eq_iff'.2 ⟨by rintro (zero | zero) <;> simp [left, right, zero], fun _ => ?_⟩
  --> x✝ : ¬(findWord step_word left (s - a) = 0 ∨ findWord step_word right (s - b) = 0)  ⊢ (long)
  by_cases same : z = x <;> simp [both, line, left, right, same, row_find_eq,
    ite_eq_right_iff.2 fun out => (product_lines_eq_zero out).symm]

/-- Two fields that can be multiplied. -/
structure AreFactors (f g : ℕ) : Prop where
  left : f < field_count
  right : g < field_count
  alike : g < 4 ↔ f < 4

theorem AreFactors.of_lt (hf : f < 4 := by omega) (hg : g < 4 := by omega) : AreFactors f g :=
  ⟨lt_fields hf, lt_fields hg, iff_of_true hg hf⟩

/-- `S` holds all the lines with which both fields still have rows. -/
def AreLines (f g a b : ℕ) (α β : Multiset ℕ) (S : Finset (Multiset ℕ)) : Prop :=
  ∀ ρ, ρ ∈ S ↔ HasRow f a (α + ρ) ∧ HasRow g b (β + ρ)

namespace FieldFacts

variable (h : FieldFacts) (both : AreFactors f g)
include h both

theorem exists_lines (a b α β) : ∃ S, AreLines f g a b α β S := by
  have D := h.dict (h.dict_lt both.left) a
  --> D : IsDictionary (dictFind (field_dict f) a) (dict_count (field_dict f))
  obtain ⟨S, hS, -⟩ := D.exists_level (field_level f)
  --> S : Finset (Multiset ℕ)
  --> hS : ∀ (μ : Multiset ℕ), μ ∈ S ↔ dictFind (field_dict f) a μ < dict_count (field_dict f) (field_level f)
  exact ⟨S.filter _, fun ρ =>
    mem_filter.trans (and_iff_right_of_imp fun rows => (hS ρ).2 (D.right rows.1))⟩

/-- The sum over the lines is finite. -/
theorem linesAt_eq (hS : AreLines f g a b α β S) :
    linesAt f g a b α β = ∑ ρ ∈ S, endsAt f g a b (α + ρ) (β + ρ) / factorialOf ρ := by
  simp only [div_eq_inv_mul, inv_factorialOf]
  --> ⊢ linesAt f g a b α β = ∑ x ∈ S, lineWeight x * endsAt f g a b (α + x) (β + x)
  refine finsum_eq_sum_of_support_subset _ fun ρ ne => (hS ρ).2 ?_
  --> ρ : Multiset ℕ;  ne : ρ ∈ Function.support fun ρ => lineWeight ρ * endsAt f g a b (α + ρ) (β + ρ)
  --> ⊢ HasRow f a (α + ρ) ∧ HasRow g b (β + ρ)
  replace ne := right_ne_zero_of_mul ne
  --> ne : endsAt f g a b (α + ρ) (β + ρ) ≠ 0
  rw [endsAt] at ne
  --> ne : (if f < 4 then ∑ᶠ (v : ℕ), fieldAt f a (α + ρ) v * fieldAt g b (β + ρ) v else valueAt f (field_level f) a (α + ρ) * valueAt g (field_level g) b (β + ρ)) ≠ 0
  split_ifs at ne with hf
  --> hf : f < 4;  ne : ∑ᶠ (v : ℕ), fieldAt f a (α + ρ) v * fieldAt g b (β + ρ) v ≠ 0
  · obtain ⟨v, ne⟩ := not_forall.1 (mt finsum_eq_zero_of_forall_eq_zero ne)
    --> v : ℕ;  ne : ¬fieldAt f a (α + ρ) v * fieldAt g b (β + ρ) v = 0
    exact (mul_ne_zero_iff.1 ne).imp (h.of_fieldAt hf · |>.1)
      (h.of_fieldAt (both.alike.2 hf) · |>.1)
  --> hf : ¬f < 4;  ne : valueAt f (field_level f) a (α + ρ) * valueAt g (field_level g) b (β + ρ) ≠ 0
  · exact (mul_ne_zero_iff.1 ne).imp (ite_ne_right_iff.1 · |>.1) (ite_ne_right_iff.1 · |>.1)

theorem of_linesAt (ne : linesAt f g a b α β ≠ 0) : HasRow f a α ∧ HasRow g b β :=
  have ⟨_, hS⟩ := h.exists_lines both a b α β
  have ⟨ρ, mem⟩ := nonempty_of_sum_ne_zero (h.linesAt_eq both hS ▸ ne)
  ((hS ρ).1 mem).imp (h.dict (h.dict_lt both.left) a).left (h.dict (h.dict_lt both.right) b).left

/-- **The recursion meets each choice of the lines once.** -/
theorem linesOf_eq (hS : AreLines f g a b α β S) (rows : HasRow f a α ∧ HasRow g b β)
    (sibling : AreLines f g a b γ β S) : linesOf mode f g a b α γ β under =
      ∑ ρ ∈ S, endsOf mode f g a b (α + ρ) (γ + ρ) (β + ρ) (under * factorialOf ρ) := by
  have hd := h.dict_lt both.left
  --> hd : field_dict f < dict_total
  have he := h.dict_lt both.right
  --> he : field_dict g < dict_total
  have divisor {ρ ν} (mem : ρ + ν ∈ S) : ρ ∈ S := by
    rw [hS, ← add_assoc, ← add_assoc] at mem
    --> mem : HasRow f a (α + ρ + ν) ∧ HasRow g b (β + ρ + ν)
    exact (hS ρ).2 (mem.imp (h.dict hd a).left (h.dict he b).left)
  rw [linesOf, product_diagrams_eq, ← finsum_mem_finset_eq_sum]
  --> ⊢ product_ends mode (product_name f) (product_name g) a b (fieldFind f a α) (fieldFind f a γ) (fieldFind g b β) under + product_lines mode (product_name f) (product_name g) (field_lines f) (field_lines g) a b (fieldFind f a α) (fieldFind f a γ) (fieldFind g b β) (2 * (262144 + a)) 0 under 16 = ∑ᶠ (i : Multiset ℕ) (_ : i ∈ S), endsOf mode f g a b (α + i) (γ + i) (β + i) (under * factorialOf i)
  simp only [finsum_eq_if]
  --> ⊢ … = ∑ᶠ (i : Multiset ℕ), if i ∈ S then … else 0
  set T := fun ρ => ite (ρ ∈ S) (endsOf mode f g a b _ _ _ _) 0
  -- After the lines `ρ`, it meets all further lines that are no higher than the last.
  --> ⊢ … = finsum T
  have all (room ρ last) (mem : ρ ∈ S) (low : ∀ v ∈ ρ, last ≤ v) (fuel : ρ.card + room = 16) :
      T ρ + product_lines mode (product_name f) (product_name g) (field_lines f) (field_lines g) a b
        (fieldFind f a (α + ρ)) (fieldFind f a (γ + ρ)) (fieldFind g b (β + ρ)) last (ρ.count last)
        (under * factorialOf ρ) room = sortedSum (fun ν => T (ρ + ν)) (last + 1) := by
    induction room generalizing ρ last with
    | zero =>
      --> fuel : ρ.card + 0 = 16
      --> ⊢ T ρ + product_lines mode (product_name f) (product_name g) (field_lines f) (field_lines g) a b (fieldFind f a (α + ρ)) (fieldFind f a (γ + ρ)) (fieldFind g b (β + ρ)) last (Multiset.count last ρ) (under * factorialOf ρ) 0 = …
      exact absurd ((h.node_eq hd ((h.dict hd a).right ((hS ρ).1 mem).1)).1.trans fuel)
        dict_degree_lt.ne
    | succ room ih => ?_
    --> ih : ∀ (ρ : Multiset ℕ) (last : ℕ), ρ ∈ S → (∀ v ∈ ρ, last ≤ v) → ρ.card + room = 16 → T ρ + product_lines mode (product_name f) (product_name g) (field_lines f) (field_lines g) a b (fieldFind f a (α + ρ)) (fieldFind f a (γ + ρ)) (fieldFind g b (β + ρ)) last (Multiset.count last ρ) (under * factorialOf ρ) room = sortedSum (fun ν => T (ρ + ν)) (last + 1)
    --> fuel : ρ.card + (room + 1) = 16
    --> ⊢ T ρ + product_lines mode (product_name f) (product_name g) (field_lines f) (field_lines g) a b (fieldFind f a (α + ρ)) (fieldFind f a (γ + ρ)) (fieldFind g b (β + ρ)) last (Multiset.count last ρ) (under * factorialOf ρ) (room + 1) = …
    rw [product_lines_eq, sortedSum_eq (S.finite_toSet.subset fun ν ne =>
      divisor (add_comm ρ ν ▸ (ite_ne_right_iff.1 ne).1)), add_zero]
    refine congrArg _ (sum_congr rfl fun v hv => ?_)
    --> v : ℕ;  hv : v ∈ range (last + 1)  ⊢ (long)
    rw [mem_range_succ_iff] at hv
    --> hv : v ≤ last  ⊢ (long)
    simp only [field_lines, ← not_ne_iff (a := graph_step ..), h.step_find_ne_zero, hd, he,
      hv.not_gt, false_or, ← not_and_or, ← Multiset.add_cons, ← hS _, ite_not]
    by_cases next : v ::ₘ ρ ∈ S
    swap
    --> next : v ::ₘ ρ ∉ S  ⊢ (long)
    · simp only [sortedSum, T, Multiset.add_cons _ ρ, ← Multiset.cons_add, next, mt divisor next,
        ite_false, ite_self, finsum_zero]
    --> next : v ::ₘ ρ ∈ S  ⊢ (long)
    have found := And.intro ((hS _).1 next) ((sibling _).1 next).1
    --> found : (HasRow f a (α + v ::ₘ ρ) ∧ HasRow g b (β + v ::ₘ ρ)) ∧ HasRow f a (γ + v ::ₘ ρ)  ⊢ (long)
    simp only [HasRow, fieldFind, Multiset.add_cons] at found
    --> found : (dictFind (field_dict f) a (v ::ₘ (α + ρ)) < dict_count (field_dict f) (field_level f) ∧ dictFind (field_dict g) b (v ::ₘ (β + ρ)) < dict_count (field_dict g) (field_level g)) ∧ dictFind (field_dict f) a (v ::ₘ (γ + ρ)) < dict_count (field_dict f) (field_level f)
    --> ⊢ (long)
    rw [ite_eq_left next,
      show ite (v = last) _ _ = ρ.count v + 1 by grind only [Multiset.count_eq_zero]]
    specialize ih (v ::ₘ ρ) v next
      (Multiset.forall_mem_cons.2 ⟨le_rfl, fun w mem => hv.trans (low w mem)⟩) (by simp; /-> ⊢ ρ.card + 1 + room = 16 -/ omega)
    --> ih : T (v ::ₘ ρ) + product_lines mode (product_name f) (product_name g) (field_lines f) (field_lines g) a b (fieldFind f a (α + v ::ₘ ρ)) (fieldFind f a (γ + v ::ₘ ρ)) (fieldFind g b (β + v ::ₘ ρ)) v (Multiset.count v (v ::ₘ ρ)) (under * factorialOf (v ::ₘ ρ)) room = sortedSum (fun ν => T (v ::ₘ ρ + ν)) (v + 1)
    --> ⊢ (long)
    rw [show T _ = _ from ite_eq_left next] at ih
    --> ih : endsOf mode f g a b (α + v ::ₘ ρ) (γ + v ::ₘ ρ) (β + v ::ₘ ρ) (under * factorialOf (v ::ₘ ρ)) + … = …
    --> ⊢ (long)
    simpa [h.step_find, hd, he, found, endsOf, field_lines, factorialOf_cons, mul_assoc] using ih
  have root : 0 ∈ S := by simpa [hS 0]
  specialize all 16 0 (2 * (0x40000 + a)) root (by simp) rfl
  --> all : T 0 + product_lines mode (product_name f) (product_name g) (field_lines f) (field_lines g) a b (fieldFind f a (α + 0)) (fieldFind f a (γ + 0)) (fieldFind g b (β + 0)) (2 * (262144 + a)) (Multiset.count (2 * (262144 + a)) 0) (under * factorialOf 0) 16 = sortedSum (fun ν => T (0 + ν)) (2 * (262144 + a) + 1)
  simp only [show T 0 = _ from ite_eq_left root, add_zero, zero_add,
    show factorialOf 0 = 1 from rfl, mul_one] at all
  --> all : endsOf mode f g a b α γ β under + product_lines mode (product_name f) (product_name g) (field_lines f) (field_lines g) a b (fieldFind f a α) (fieldFind f a γ) (fieldFind g b β) (2 * (262144 + a)) … under 16 = sortedSum (fun ν => T ν) (2 * (262144 + a) + 1)
  refine all.trans (finsum_congr fun ρ => ite_eq_left_iff.2 fun high => .symm <|
    ite_eq_right fun line => high fun v mem => ?_)
  --> ρ : Multiset ℕ;  high : ¬∀ v ∈ ρ, v < 2 * (262144 + a) + 1;  line : ρ ∈ S;  v : ℕ;  mem : v ∈ ρ
  --> ⊢ v < 2 * (262144 + a) + 1
  obtain ⟨j, -, -, rfl, -⟩ := h.of_mem hd ((h.dict hd a).right ((hS ρ).1 line).1) mem
  --> j : ℕ;  mem : dict_last (field_dict f) j + 2 * a ∈ ρ
  --> ⊢ dict_last (field_dict f) j + 2 * a < 2 * (262144 + a) + 1
  rw [dict_last, node_last]
  --> ⊢ dict_node (field_dict f) j % 524288 + 2 * a < 2 * (262144 + a) + 1
  omega

variable (rows : HasRow f a α ∧ HasRow g b β) (ratio : 3 ≤ mode ∧ mode ≤ 2 ^ 41) (large : 8 ≤ under)
include rows ratio large

/-- The tally of one diagram. -/
theorem tallies_ends : Tallies (2 ^ 41) mode (endsOf mode f g a b α γ β under)
    (2 ^ 62 / (field_unit f * field_unit g) / under * endsAt f g a b α β) := by
  by_cases hf : f < 4 <;> simp only [endsOf, endsAt, product_ends, product_name, both.alike, hf,
    product_dot, ratio.1.not_gt, (Nat.le_add_left 4 _).not_gt, Nat.add_sub_cancel, reduceIte]
  --> hf : f < 4  ⊢ (long)
  · split_ifs
    --> h✝ : graph_row (field_heads f) (fieldFind f a α) < graph_row (field_heads g) (fieldFind g b β)
    --> ⊢ Tallies (2 ^ 41) mode (row_dot mode under (field_start f) (field_start g) (graph_row (field_heads f) (fieldFind f a α)) (graph_row (field_heads g) (fieldFind g b β)) a b) (… * ∑ᶠ (v : ℕ), fieldAt f a α v * fieldAt g b β v)
    · exact h.tallies_dot hf (both.alike.2 hf) (by omega) large
    --> h✝ : ¬graph_row (field_heads f) (fieldFind f a α) < graph_row (field_heads g) (fieldFind g b β)
    --> ⊢ Tallies (2 ^ 41) mode (row_dot mode under (field_start g) (field_start f) (graph_row (field_heads g) (fieldFind g b β)) (graph_row (field_heads f) (fieldFind f a α)) b a) (… * ∑ᶠ (v : ℕ), fieldAt f a α v * fieldAt g b β v)
    · exact (h.tallies_dot (both.alike.2 hf) hf (by omega) large).congr (by simp only [mul_comm])
  --> hf : ¬f < 4
  --> ⊢ Tallies (2 ^ 41) mode (tally_times 2199023255552 mode under (field_wide (field_start f + fieldFind f a α)) (field_wide (field_start g + fieldFind g b β))) (… * (valueAt f (field_level f) a α * valueAt g (field_level g) b β))
  · exact ((h.wide_value both.left rows.1).tallies (h.wide_value both.right rows.2) (by omega)
      large).congr (by ring)

/-- If the mode is a ratio, then we get a tally for the sum over the lines. -/
theorem tallies_lines : Tallies (2 ^ 41) mode (linesOf mode f g a b α α β under)
    (2 ^ 62 / (field_unit f * field_unit g) / under * linesAt f g a b α β) := by
  obtain ⟨S, hS⟩ := h.exists_lines both a b α β
  --> S : Finset (Multiset ℕ);  hS : AreLines f g a b α β S
  rw [h.linesOf_eq both hS rows hS, h.linesAt_eq both hS, mul_sum]
  --> ⊢ Tallies (2 ^ 41) mode (∑ ρ ∈ S, endsOf mode f g a b (α + ρ) (α + ρ) (β + ρ) (under * factorialOf ρ)) (∑ i ∈ S, … * (endsAt f g a b (α + i) (β + i) / ↑(factorialOf i)))
  exact .sum fun ρ mem => (h.tallies_ends both ((hS ρ).1 mem) ratio
    (large.trans (Nat.le_mul_of_pos_right _ (by unfold factorialOf; positivity)))).congr
      (by push_cast; /-> ρ : Multiset ℕ;  mem : ρ ∈ S  ⊢ … / (↑under * ↑(factorialOf ρ)) * endsAt f g a b (α + ρ) (β + ρ) = 2 ^ 62 / (field_unit f * field_unit g) / ↑under * (endsAt f g a b (α + ρ) (β + ρ) / ↑(factorialOf ρ)) -/ ring)

end FieldFacts

end Jellium.Flow

end Flow.LineFacts

section Flow.ProductFacts

/-! # The Hermite coefficients of a product, from their certificate

No product is ever stored. To find one coefficient, the certificate deals out that monomial's
variables to the two factors in all ways, and gives up as soon as either leaves its dictionary.

Fields with heads are summed over all their places, and the others stay at the origin.

The monomial comes as two cursors `p` and `q`, with one bit of `axes` to add to each variable. The
tallies have the base `2 ^ 41`, and a second pass with `fine = 4096` can refine them. -/

open Numerics Finset

namespace Jellium.Flow

variable {kind fine f g p q v axes top : ℕ} {α β μ : Multiset ℕ}

/-- Where a field like `kind` must be placed to take the variables `α`. -/
noncomputable def placeOf (kind : ℕ) (α : Multiset ℕ) : ℕ := product_place kind α.sup

/-- Their number in its dictionary. -/
noncomputable abbrev numberOf (kind f : ℕ) (α : Multiset ℕ) := fieldFind f (placeOf kind α) α

/-- It can take them. -/
abbrev Takes (kind f : ℕ) (α : Multiset ℕ) : Prop := HasRow f (placeOf kind α) α

/-- The sum of the diagrams in which the factors take `α` and `β`. -/
noncomputable def pairJet (f g : ℕ) (α β : Multiset ℕ) : ℝ :=
  if f < 4 ∧ (α = 0 ∨ β = 0) then 0 else linesAt f g (placeOf f α) (placeOf f β) α β

/-- The jets of the product. -/
noncomputable def productJet (f g : ℕ) : Multiset ℕ → ℝ := leibniz (pairJet f g)

/-- The tally of one split. For a square, we need only those that give `α` the highest variable. -/
noncomputable def pairTally (fine f g : ℕ) (α β : Multiset ℕ) : ℕ :=
  if f = g ∧ α.sup < β.sup then 0 else if ¬Takes f f α ∨ ¬Takes f g β then 0 else
    product_pair fine f g (field_lines f) (field_lines g) (placeOf f α) (placeOf f β)
      (numberOf f f α) (numberOf f g β)

/-- Two cursors, with the bits of `axes`, spell a monomial in decreasing order from `top` on. -/
inductive Spells : (p q axes top : ℕ) → Multiset ℕ → Prop
  | nil {p q axes top : _} (zero : p + q = 0) : Spells p q axes top 0
  | cons {p q axes top v μ : _} (pos : 0 < p + q) (first : max p q / 0x100000000 + axes % 2 = v)
    (le : v ≤ top) (rest : Spells (max p q - 1 - cursor_drop (max p q)) (min p q) (axes / 2) v μ) :
    Spells p q axes top (v ::ₘ μ)

theorem Spells.le (h : Spells p q axes top μ) : ∀ v ∈ μ, v ≤ top := by induction h <;> grind

/-- The higher cursor supplies the next variable. -/
theorem spell_add (pos : 0 < p + q) : spell p + spell q = (max p q / 0x100000000) ::ₘ
    (spell (max p q - 1 - cursor_drop (max p q)) + spell (min p q)) := by
  rw [← fn_max_add_fn_min spell, spell, ite_eq_right (by omega), Multiset.cons_add]

/-- With no bits set, they spell the product of their two monomials. -/
theorem spells_zero (le : max p q / 0x100000000 ≤ top) : Spells p q 0 top (spell p + spell q) := by
  induction sum : p + q using Nat.strong_induction_on generalizing p q top with | _ _ ih
  --> ih : ∀ m < n✝, ∀ {p q top : ℕ}, max p q / 4294967296 ≤ top → p + q = m → Spells p q 0 top (spell p + spell q)
  --> sum : p + q = n✝
  obtain zero | pos := (p + q).eq_zero_or_pos
  --> zero : p + q = 0
  · simpa [Nat.add_eq_zero_iff.1 zero] using Spells.nil zero
  --> pos : p + q > 0
  rw [spell_add pos]
  --> ⊢ Spells p q 0 top (max p q / 4294967296 ::ₘ (spell (max p q - 1 - cursor_drop (max p q)) + spell (min p q)))
  exact .cons pos (by omega) le (ih _ (by omega) (by omega) rfl)

/-- A recursion goes on with the higher cursor first, until both are zero. -/
def onward (p q done : ℕ) (go : ℕ → ℕ → ℕ) : ℕ :=
  if p < q then go q p else if p = 0 then done else go p q

theorem onward_eq {done go} :
    onward p q done go = if p + q = 0 then done else go (max p q) (min p q) := by grind [onward]

theorem placeOf_eq (fixed : ¬f < 4) : placeOf f α = site_origin := ite_eq_right fixed

theorem placeOf_headed (hf : f < 4) : placeOf f α = placeOf 0 α := ite_eq_left hf

/-- Lower variables don't change a factor's place. -/
theorem placeOf_add (ne : α ≠ 0) (low : ∀ u ∈ μ, u ≤ v) (high : ∀ u ∈ α, v ≤ u) :
    placeOf kind (α + μ) = placeOf kind α := by
  obtain ⟨u, mem⟩ := Multiset.exists_mem_of_ne_zero ne
  --> u : ℕ;  mem : u ∈ α
  rw [placeOf, Multiset.sup_add,
    sup_eq_left.2 (((Multiset.sup_le.2 low).trans (high u mem)).trans (Multiset.le_sup mem)),
    placeOf]

/-- How a factor finds its place, when it takes a lower variable. It keeps its number. -/
theorem placeOf_cons (low : ∀ u ∈ α, v ≤ u) :
    (if α = 0 then product_place kind v else placeOf kind α) = placeOf kind (v ::ₘ α) ∧
      ∀ f, numberOf kind f α = fieldFind f (placeOf kind (v ::ₘ α)) α := by
  obtain rfl | ne := eq_or_ne α 0
  --> low : ∀ u ∈ 0, v ≤ u
  --> ⊢ (if 0 = 0 then product_place kind v else placeOf kind 0) = placeOf kind (v ::ₘ 0) ∧ ∀ (f : ℕ), numberOf kind f 0 = fieldFind f (placeOf kind (v ::ₘ 0)) 0
  · simp [placeOf]
  --> ne : α ≠ 0
  · simp [ne, numberOf, ← placeOf_add (μ := v ::ₘ 0) ne (by simp) low, -Multiset.cons_zero]

theorem pairJet_headed (hf : f < 4) : pairJet f g α β = if α = 0 ∨ β = 0 then 0 else
    lineDot (fun ρ => fieldAt f (placeOf 0 α) (α + ρ))
      fun ρ => fieldAt g (placeOf 0 β) (β + ρ) := by
  simp only [pairJet, linesAt, endsAt, lineDot, placeOf_headed hf, hf, true_and, ite_true]

theorem AreFactors.pairJet_comm (both : AreFactors f g) (α β) :
    pairJet f g α β = pairJet g f β α := by
  simp only [pairJet, linesAt, endsAt, placeOf, product_place, both.alike, mul_comm, or_comm]

namespace FieldFacts

variable (h : FieldFacts)
include h

theorem hasRow_zero (hf : f < 4) {n} : HasRow f n 0 := by
  simpa [HasRow, h.heads_size hf] using (h.headed f hf).2.1

section Factor

variable (hf : f < field_count)
include hf

/-- It then takes one step along its graph. -/
theorem lines_step (low : ∀ u ∈ α, v ≤ u) :
    graph_step (field_lines f) (numberOf kind f α) (v - 2 * placeOf kind (v ::ₘ α)) =
      if Takes kind f (v ::ₘ α) then numberOf kind f (v ::ₘ α) else 0 :=
  (placeOf_cons low).2 f ▸ h.step_find (h.dict_lt hf)

theorem step_eq (low : ∀ u ∈ α, v ≤ u) :
    letI n := placeOf kind (v ::ₘ α)
    (if α = 0 then product_place kind v else placeOf kind α) = n ∧
    word_entry (row_find (graph_row (field_lines f) (numberOf kind f α)) (v / 2 - n)) (v % 2) =
      if Takes kind f (v ::ₘ α) then numberOf kind f (v ::ₘ α) else 0 := by
  rw [row_find_eq, ← graph_step_sub (by omega), Nat.div_add_mod]
  --> ⊢ … ∧ graph_step (field_lines f) (numberOf kind f α) (v - 2 * placeOf kind (v ::ₘ α)) = …
  exact ⟨(placeOf_cons low).1, h.lines_step hf low⟩

/-- Once a factor has left its dictionary, lower variables can't bring it back. -/
theorem takes_left (low : ∀ u ∈ μ, u ≤ v) (high : ∀ u ∈ α, v ≤ u)
    (takes : Takes kind f (v ::ₘ α + μ)) : Takes kind f (v ::ₘ α) := by
  rw [Takes, placeOf_add (by simp) low (by simpa)] at takes
  --> takes : HasRow f (placeOf kind (v ::ₘ α)) (v ::ₘ α + μ)
  exact (h.dict (h.dict_lt hf) _).left takes

end Factor

variable (both : AreFactors f g)
include both

theorem unit_pos : 0 < product_unit f g :=
  div_pos (mul_pos (h.rounded f both.left).1 (h.rounded g both.right).1) (by simp)

/-- **Dealing** visits each split once. -/
theorem product_tally_eq (roots : Takes f f 0 ∧ Takes f g 0) (spells : Spells p q axes top μ) :
    product_tally fine f g p q axes = ∑ s ∈ splits μ, pairTally fine f g s.1 s.2 := by
  obtain ⟨hf, hg, -⟩ := both
  -- We generalise to factors that have already taken some higher variables, `α` and `β`.
  --> hf : f < field_count;  hg : g < field_count
  suffices all : ∀ α β last, Takes f f α → Takes f g β → (∀ u, u ∈ α ∨ u ∈ β → top ≤ u) →
      (∀ v ∈ μ, v ∈ β ↔ v = last) → (f = g → β.sup ≤ α.sup) →
      letI deal (F : ℕ → ℕ → ℕ → ℕ → ℕ) :=
        F (placeOf f α) (placeOf f β) (numberOf f f α) (numberOf f g β)
      onward p q (deal (product_pair fine f g (field_lines f) (field_lines g)))
        (fun p q => deal (product_splits fine f g (field_lines f) (field_lines g) p q axes last)) =
      dealt (pairTally fine f g) μ α β by
    have below : ∀ v ∈ μ, v < p + q + 2 := by clear * - spells; induction spells <;> grind
    simpa [product_tally, placeOf, onward_eq, dealt_start] using
      all 0 0 (p + q + 2) roots.1 roots.2 (by simp) fun v mem => by simp [(below v mem).ne]
  beta_reduce
  induction spells with (intro α β last hα hβ high taken order; rw [onward_eq])
  | nil zero =>
    --> zero : p✝ + q✝ = 0;  α β : Multiset ℕ;  last : ℕ;  hα : Takes f f α;  hβ : Takes f g β
    --> high : ∀ (u : ℕ), u ∈ α ∨ u ∈ β → top✝ ≤ u;  taken : ∀ v ∈ 0, v ∈ β ↔ v = last
    --> order : f = g → β.sup ≤ α.sup
    --> ⊢ (if p✝ + q✝ = 0 then product_pair fine f g (field_lines f) (field_lines g) (placeOf f α) (placeOf f β) (numberOf f f α) (numberOf f g β) else product_splits fine f g (field_lines f) (field_lines g) (max p✝ q✝) (min p✝ q✝) axes✝ last (placeOf f α) (placeOf f β) (numberOf f f α) (numberOf f g β)) = dealt (pairTally fine f g) 0 α β
    rw [ite_eq_left zero, dealt_zero, pairTally, ite_eq_right (by omega), ite_eq_right (by tauto)]
  | @cons p q axes top v μ pos first le rest ih => ?_
  --> v : ℕ;  pos : 0 < p + q;  first : max p q / 4294967296 + axes % 2 = v;  le : v ≤ top
  --> rest : Spells (max p q - 1 - cursor_drop (max p q)) (min p q) (axes / 2) v μ;  α β : Multiset ℕ
  --> last : ℕ;  hα : Takes f f α;  hβ : Takes f g β;  high : ∀ (u : ℕ), u ∈ α ∨ u ∈ β → top ≤ u
  --> taken : ∀ v_1 ∈ v ::ₘ μ, v_1 ∈ β ↔ v_1 = last;  order : f = g → β.sup ≤ α.sup
  --> ⊢ (if p + q = 0 then product_pair fine f g (field_lines f) (field_lines g) (placeOf f α) (placeOf f β) (numberOf f f α) (numberOf f g β) else product_splits fine f g (field_lines f) (field_lines g) (max p q) (min p q) axes last (placeOf f α) (placeOf f β) (numberOf f f α) (numberOf f g β)) = dealt (pairTally fine f g) (v ::ₘ μ) α β
  have lowα (u mem) := le.trans (high u (.inl mem))
  --> lowα : ∀ u ∈ α, v ≤ u
  have lowβ (u mem) := le.trans (high u (.inr mem))
  --> lowβ : ∀ u ∈ β, v ≤ u
  have low {a b} (eq : a + b = μ) : (∀ u ∈ a, u ≤ v) ∧ ∀ u ∈ b, u ≤ v := by
    simpa [← eq, or_imp, forall_and] using rest.le
  have dead {α β} (out : ¬Takes f f α ∨ ¬Takes f g β) : pairTally fine f g α β = 0 :=
    ite_eq_left_iff.2 fun _ => ite_eq_left out
  rw [Multiset.forall_mem_cons] at taken
  --> taken : (v ∈ β ↔ v = last) ∧ ∀ x ∈ μ, x ∈ β ↔ x = last
  rw [ite_eq_right pos.ne', product_splits, dealt_cons]
  simp only [first, h.step_eq hf lowα, h.step_eq hg lowβ, taken.1, ite_eq_left_iff,
    ite_eq_right_iff, h.find_eq_zero, h.dict_lt, hf, hg, Multiset.cons_ne_zero]
  -- The next variable goes to either factor. Each branch is either cut off and empty, or followed.
  refine congrArg₂ _ (ite_eq_iff'.2 ⟨fun out => ?_, fun ok => ?_⟩)
    (ite_eq_iff'.2 ⟨fun out => ?_, fun ok => ?_⟩)
  --> out : ¬v = last → Takes f f (v ::ₘ α) → False
  --> ⊢ 0 = if v = last then 0 else dealt (pairTally fine f g) μ (v ::ₘ α) β
  · exact (ite_eq_left_iff.2 fun free => dealt_eq_zero fun a b eq _ =>
      dead (.inl (mt (h.takes_left hf (low eq).1 lowα) (out free)))).symm
  --> ok : ¬(¬v = last → Takes f f (v ::ₘ α) → False)  ⊢ (long)
  · obtain ⟨free, takes⟩ := (Classical.not_imp.1 ok).imp_right not_not.1
    --> free : ¬v = last;  takes : Takes f f (v ::ₘ α)  ⊢ (long)
    simp only [free, takes, reduceIte]
    exact ih _ _ _ takes hβ (by clear * - lowα lowβ; grind) taken.2 fun same => by simp [order same]
  --> out : ¬(α = 0 ∧ f = g) → Takes f g (v ::ₘ β) → False  ⊢ 0 = dealt (pairTally fine f g) μ α (v ::ₘ β)
  · refine (dealt_eq_zero fun a b eq free => ?_).symm
    --> a b : Multiset ℕ;  eq : a + b = μ;  free : ∀ v_1 ∈ a, v_1 ∉ v ::ₘ β
    --> ⊢ pairTally fine f g (α + a) (v ::ₘ β + b) = 0
    obtain takes | fails := em (Takes f g (v ::ₘ β))
    swap
    --> fails : ¬Takes f g (v ::ₘ β)
    · exact dead (.inr (mt (h.takes_left hg (low eq).2 lowβ) fails))
    --> takes : Takes f g (v ::ₘ β)
    obtain ⟨rfl, same⟩ := not_imp_not.1 out takes
    --> same : f = g;  hα : Takes f f 0;  high : ∀ (u : ℕ), u ∈ 0 ∨ u ∈ β → top ≤ u
    --> order : f = g → β.sup ≤ Multiset.sup 0;  lowα : ∀ u ∈ 0, v ≤ u
    --> out : ¬(0 = 0 ∧ f = g) → Takes f g (v ::ₘ β) → False  ⊢ pairTally fine f g (0 + a) (v ::ₘ β + b) = 0
    have letter := (h.last_eq (h.dict_lt hg) takes).2 (by simp)
    --> letter : 2 * placeOf f (v ::ₘ β) < (v ::ₘ β).sup
    have : a.sup ≤ v - 1 := Multiset.sup_le.2 fun u mem => by
      --> u : ℕ;  mem : u ∈ a  ⊢ u ≤ v - 1
      grind only [(low eq).1 u mem, free u mem, Multiset.mem_cons]
    refine ite_eq_left ⟨same, ?_⟩
    --> ⊢ (0 + a).sup < (v ::ₘ β + b).sup
    simp only [Multiset.sup_add, Multiset.sup_cons, zero_add] at letter ⊢
    --> letter : 2 * placeOf f (v ::ₘ β) < max v β.sup  ⊢ a.sup < max (max v β.sup) b.sup
    omega
  --> ok : ¬(¬(α = 0 ∧ f = g) → Takes f g (v ::ₘ β) → False)  ⊢ (long)
  obtain ⟨free, takes⟩ := (Classical.not_imp.1 ok).imp_right not_not.1
  --> free : ¬(α = 0 ∧ f = g);  takes : Takes f g (v ::ₘ β)  ⊢ (long)
  simp only [free, takes, reduceIte]
  refine ih _ _ _ hα takes (by clear * - lowα lowβ; /-> ⊢ ∀ (u : ℕ), u ∈ α ∨ u ∈ v ::ₘ β → v ≤ u -/ grind)
    (fun u mem => by grind only [rest.le u mem, lowβ u, Multiset.mem_cons]) fun same => ?_
  --> same : f = g  ⊢ (v ::ₘ β).sup ≤ α.sup
  obtain ⟨u, mem⟩ := Multiset.exists_mem_of_ne_zero (free ⟨·, same⟩)
  --> u : ℕ;  mem : u ∈ α
  simpa only [Multiset.sup_cons] using
    sup_le ((lowα u mem).trans (Multiset.le_sup mem)) (order same)

theorem of_pairJet (ne : pairJet f g α β ≠ 0) : Takes f f α ∧ Takes f g β :=
  h.of_linesAt both (ite_ne_left_iff.1 ne).2.symm

/-- The certificate tallies the diagrams of one split. -/
theorem tallies_pair (two : fine = 1 ∨ fine = 4096) (fixed : f = g → ¬f < 4) :
    Tallies (2 ^ 41) (0x20000 * fine) (pairTally fine f g α β) (fine / product_unit f g *
      ((if f = g then lowerHalf α.sup β.sup else 1) *
        (lineWeight α * lineWeight β * pairJet f g α β))) := by
  refine .skip (fun ⟨same, lt⟩ => by
    --> x✝ : f = g ∧ α.sup < β.sup;  same : f = g;  lt : α.sup < β.sup  ⊢ ↑fine / product_unit f g * … = 0
    simp only [same, lowerHalf, lt.not_gt, lt.ne', reduceIte, zero_mul, mul_zero]) fun order =>
    .skip (fun out => by simp [not_imp_comm.1 (h.of_pairJet both) (not_and_or.2 out)])
      fun live => ?_
  --> order : ¬(f = g ∧ α.sup < β.sup);  live : ¬(¬Takes f f α ∨ ¬Takes f g β)
  --> ⊢ Tallies (2 ^ 41) (131072 * fine) (product_pair fine f g (field_lines f) (field_lines g) (placeOf f α) (placeOf f β) (numberOf f f α) (numberOf f g β)) …
  rw [not_or, not_not, not_not] at live
  --> live : Takes f f α ∧ Takes f g β
  have hd := h.dict_lt both.left
  --> hd : field_dict f < dict_total
  have he := h.dict_lt both.right
  --> he : field_dict g < dict_total
  have lasts := And.intro (h.last_eq hd live.1) (h.last_eq he live.2)
  --> lasts : (dict_last (field_dict f) (dictFind (field_dict f) (placeOf f α) α) = α.sup - 2 * placeOf f α ∧ (α ≠ 0 → 2 * placeOf f α < α.sup)) ∧ dict_last (field_dict g) (dictFind (field_dict g) (placeOf f β) β) = β.sup - 2 * placeOf f β ∧ (β ≠ 0 → 2 * placeOf f β < β.sup)
  simp only [product_pair, field_chain, ← dict_node.eq_1, ← dict_factorial.eq_1, ← dict_last.eq_1,
    lasts.1.1, lasts.2.1, h.find_eq_zero, hd, he]
  generalize eq : _ * (dict_factorial _ _ * dict_factorial _ _) = under
  -- Its denominator accounts for both factorials, and for the halving of a square.
  --> under : ℕ
  --> eq : (if f = g ∧ β.sup - 2 * placeOf f β < α.sup - 2 * placeOf f α then 1 else 2) * (dict_factorial (field_dict f) (numberOf f f α) * dict_factorial (field_dict g) (numberOf f g β)) = under
  --> ⊢ Tallies (2 ^ 41) (131072 * fine) (if f < 4 ∧ (α = 0 ∨ β = 0) then 0 else product_diagrams (131072 * fine) (product_name f) (product_name g) (field_lines f) (field_lines g) (placeOf f α) (placeOf f β) (numberOf f f α) (numberOf f f α) (numberOf f g β) (2097152 / fine * under)) …
  have weight : (if f = g then lowerHalf α.sup β.sup else 1) * (lineWeight α * lineWeight β) =
      2 / under := by
    push_cast [← eq, div_eq_mul_inv, mul_inv, h.node_eq hd live.1, h.node_eq he live.2, lowerHalf]
    --> ⊢ (if f = g then if β.sup < α.sup then 2 else if β.sup = α.sup then 1 else 0 else 1) * (lineWeight α * lineWeight β) = 2 * ((if f = g ∧ β.sup - 2 * placeOf f β < α.sup - 2 * placeOf f α then 1 else 2)⁻¹ * (lineWeight α * lineWeight β))
    have some (pos : 0 < α.sup) := lasts.1.2 (by rintro rfl; simp at pos)
    --> some : 0 < α.sup → 2 * placeOf f α < α.sup
    clear * - order some fixed
    grind [placeOf_eq]
  have pos : 0 < under :=
    eq ▸ mul_pos (by positivity) (mul_pos (h.factorial_pos hd live.1) (h.factorial_pos he live.2))
  refine .skip (fun none => by simp only [pairJet, none, and_self, ite_true, mul_zero])
    fun some => ?_
  --> some : ¬(f < 4 ∧ (α = 0 ∨ β = 0))
  --> ⊢ Tallies (2 ^ 41) (131072 * fine) (product_diagrams (131072 * fine) (product_name f) (product_name g) (field_lines f) (field_lines g) (placeOf f α) (placeOf f β) (numberOf f f α) (numberOf f f α) (numberOf f g β) (2097152 / fine * under)) …
  rw [← mul_assoc (ite ..), weight, pairJet, ite_eq_right some, product_unit]
  --> ⊢ Tallies (2 ^ 41) (131072 * fine) … (↑fine / (field_unit f * field_unit g / 1099511627776) * (2 / ↑under * linesAt f g (placeOf f α) (placeOf f β) α β))
  obtain rfl | rfl := two <;>
    exact (h.tallies_lines both live (by simp) (by omega)).congr (by push_cast; ring)

variable (roots : Takes f f 0 ∧ Takes f g 0) (spells : Spells p q axes top μ)
include roots spells

/-- By Leibniz's rule, the sum over the splits tallies a coefficient of the product. -/
theorem tallies_product (two : fine = 1 ∨ fine = 4096) (fixed : f = g → ¬f < 4) :
    Tallies (2 ^ 41) (0x20000 * fine) (product_tally fine f g p q axes)
      (fine * (lineWeight μ * productJet f g μ / product_unit f g)) := by
  rw [h.product_tally_eq both roots spells]
  --> ⊢ Tallies (2 ^ 41) (131072 * fine) (∑ s ∈ splits μ, pairTally fine f g s.1 s.2) …
  refine (Tallies.sum fun _ _ => h.tallies_pair both two fixed).congr ?_
  --> ⊢ ∑ i ∈ splits μ, ↑fine / product_unit f g * ((if f = g then lowerHalf i.1.sup i.2.sup else 1) * (lineWeight i.1 * lineWeight i.2 * pairJet f g i.1 i.2)) = ↑fine * …
  rw [productJet, lineWeight_mul_leibniz, ← mul_sum, mul_comm_div]
  --> ⊢ ↑fine * ((∑ i ∈ splits μ, … * …) / product_unit f g) = ↑fine * ((∑ s ∈ splits μ, lineWeight s.1 * lineWeight s.2 * pairJet f g s.1 s.2) / product_unit f g)
  split_ifs with same
  swap
  --> same : ¬f = g
  --> ⊢ ↑fine * ((∑ x ∈ splits μ, 1 * (lineWeight x.1 * lineWeight x.2 * pairJet f g x.1 x.2)) / product_unit f g) = …
  · simp
  --> same : f = g
  --> ⊢ ↑fine * ((∑ x ∈ splits μ, lowerHalf x.1.sup x.2.sup * (lineWeight x.1 * lineWeight x.2 * pairJet f g x.1 x.2)) / product_unit f g) = …
  subst same
  --> both : AreFactors f f;  roots : Takes f f 0 ∧ Takes f f 0;  fixed : f = f → ¬f < 4
  --> ⊢ ↑fine * ((∑ x ∈ splits μ, lowerHalf x.1.sup x.2.sup * (lineWeight x.1 * lineWeight x.2 * pairJet f f x.1 x.2)) / product_unit f f) = ↑fine * ((∑ s ∈ splits μ, lineWeight s.1 * lineWeight s.2 * pairJet f f s.1 s.2) / product_unit f f)
  rw [sum_splits_halve (g := fun α β => lineWeight α * lineWeight β * pairJet f f α β) _
    fun α β => by simp only [both.pairJet_comm α β, mul_comm]]

/-- **One Hermite coefficient of a product.** -/
theorem encloses (fixed : f = g → ¬f < 4 := by omega) :
    Encloses 0x20000000000 (product_tally 1 f g p q axes)
      (lineWeight μ * productJet f g μ / product_unit f g) :=
  IsBase.read (by simp [IsBase])
    ((h.tallies_product both roots spells (.inl rfl) fixed).congr (by simp))

end FieldFacts

end Jellium.Flow

end Flow.ProductFacts

section Flow.ThirdFacts

/-! # The third moments of the probes from their certificate

The certificate finds the coefficients of each product of two factors, which then serve for many
third factors. By symmetry it needs only some of them. -/

open Numerics Finset MvPolynomial Jellium.Crystal

namespace Jellium.Flow

variable {p i j l s t u : ℕ} {μ : Multiset (Var lattice_dim)}

/-- The assertions about the third moments. -/
structure ThirdFacts : Prop extends FieldFacts where
  room : ∀ p < probe_exact, ∀ t < factor_count, ∀ u < t + 1,
    dict_size (union_dict p) ≤ span_length 1 p ∧ factor_size p t ≤ factor_size p u ∧
      (probe_known p (t % 2 + u % 2) ≠ 3 ∨ factor_size p t ≤ span_length 2 (third_list p t u))
  thirds : ∀ i < 4 * probe_exact,
    probe_known (i / 4) (i % 4) ≠ 3 ∨ third_error (i / 4) (i % 4) ≤ probe_error (i / 4) 3

/-- The weight of a monomial in the third moments of probe `p`. -/
noncomputable def unionShare (p : ℕ) (μ : Multiset (Var lattice_dim)) : ℝ :=
  if probe_guided p ≠ 0 then 1 else foldWeight (probe_fold p) (μ.map (·.1))

theorem two_digits {n : ℕ} (hp : p < l) (hs : s < n) :
    p * n + s < l * n ∧ (p * n + s) / n = p ∧ (p * n + s) % n = s :=
  ⟨by nlinarith, (Nat.div_mod_unique hs.pos).2 ⟨by ring, hs⟩⟩

namespace ThirdFacts

variable (h : ThirdFacts) (hp : p < probe_exact)
include h hp

theorem lt_unions : p < union_count := hp.trans_le h.mirrors.unions.1

/-- Each factor is one of the fields. -/
theorem factor_field_eq (hs : s < factor_count) :
    letI f := factor_field p s
    (f < field_count ∧ ¬f < 4) ∧
      (field_dict f = union_dict p ∧ field_level f = order_level (s / 2)) ∧
      ∀ μ, valueAt f (field_level f) site_origin (μ.map label) = jet μ (probeFactor p s) := by
  obtain ⟨lt, digits⟩ := two_digits hp hs
  --> lt : p * factor_count + s < probe_exact * factor_count
  --> digits : (p * factor_count + s) / factor_count = p ∧ (p * factor_count + s) % factor_count = s
  have late : 4 ≤ factor_field p s := le_self_add
  have place : factor_field p s - 4 = p * factor_count + s := Nat.add_sub_cancel_left ..
  simp only [valueAt, fieldFind, field_dict, field_level, field_jet, late, late.not_gt, reduceIte,
    place, digits, and_true, true_and, not_false_eq_true]
  --> ⊢ factor_field p s < field_count ∧ ∀ (μ : Multiset (Var lattice_dim)), (if dictFind (union_dict p) site_origin (Multiset.map label μ) < dict_count (union_dict p) (order_level (s / 2)) then union_jet p s (dictFind (union_dict p) site_origin (Multiset.map label μ)) else 0) = (jet μ) (probeFactor p s)
  exact ⟨Nat.add_lt_add_left lt _, fun μ =>
    ite_eq_of_ne_zero (h.term_lt (h.lt_unions hp)) (h.union_jet_eq (h.lt_unions hp))⟩

theorem areFactors (ht : t < factor_count) (hu : u < factor_count) :
    AreFactors (factor_field p t) (factor_field p u) :=
  have ⟨left, _⟩ := h.factor_field_eq hp ht
  have ⟨right, _⟩ := h.factor_field_eq hp hu
  ⟨left.1, right.1, iff_of_false right.2 left.2⟩

/-- So the product of two such fields is that of the polynomials. -/
theorem productJet_eq (ht : t < factor_count) (hu : u < factor_count) :
    productJet (factor_field p t) (factor_field p u) (μ.map label) =
      jet μ (probeFactor p t * probeFactor p u) := by
  obtain ⟨⟨-, late⟩, -, left⟩ := h.factor_field_eq hp ht
  --> late : ¬factor_field p t < 4
  --> left : ∀ (μ : Multiset (Var lattice_dim)), valueAt (factor_field p t) (field_level (factor_field p t)) site_origin (Multiset.map label μ) = (jet μ) (probeFactor p t)
  rw [productJet, leibniz_map, jet_mul]
  --> ⊢ leibniz (fun α β => pairJet (factor_field p t) (factor_field p u) (Multiset.map label α) (Multiset.map label β)) μ = leibniz (fun α β => pairing (probeFactor p t) (probeFactor p u) α β) μ
  simp only [pairJet, linesAt, endsAt, late,
    placeOf_eq late, false_and, ite_false, pairing_eq_finsum,
    finsum_lines_map h.label_bijective, ← Multiset.map_add, left, (h.factor_field_eq hp hu).2.2]

/-- Images with equal hashes share the weight. The others have none, as `x / 0 = 0`. -/
theorem unionShare_eq (lt : unionFind p μ < dict_count (union_dict p) l) :
    unionShare p μ = fold_order (probe_fold p) / third_ties p (unionFind p μ) := by
  obtain ⟨late, hd, -⟩ := h.unions p (h.lt_unions hp)
  --> late : 7 < union_dict p;  hd : union_dict p < dict_total
  have hf := (h.mirrors.mirrors p (h.lt_unions hp)).1
  --> hf : probe_fold p < fold_count
  have pos := (h.mirrors.ends _ hf).1
  --> pos : 0 < fold_order (probe_fold p)
  simp only [third_ties, unionShare, foldWeight, leadShare_eq, sum_range, Fin.is_lt, pos,
    fun {g} hg => h.hash_eq (g := g) hf hg hd late lt]
  split_ifs <;> simp [pos.ne']

/-- **Folding a third moment.** -/
theorem mean_folded : mean (probeFactor p s * (probeFactor p t * probeFactor p u)) =
    third_sign p (factor_flips s + factor_flips t + factor_flips u) *
      mean (probeFactor p s * scaleJets (unionShare p) (probeFactor p t * probeFactor p u)) /
        fold_order (probe_fold p) := by
  have hu := h.lt_unions hp
  --> hu : p < union_count
  have hf := (h.mirrors.mirrors p hu).1
  --> hf : probe_fold p < fold_count
  have pos := (h.mirrors.ends _ hf).1.ne'
  --> pos : fold_order (probe_fold p) ≠ 0
  unfold third_sign unionShare
  --> ⊢ … = (∑ g ∈ range (fold_order (probe_fold p)), if probe_guided p ≠ 0 then 1 else mirror_sign p g ^ …) * mean (probeFactor p s * (scaleJets fun μ => if probe_guided p ≠ 0 then 1 else foldWeight (probe_fold p) (Multiset.map (fun x => x.1) μ)) (probeFactor p t * probeFactor p u)) / ↑(fold_order (probe_fold p))
  by_cases plain : probe_guided p = 0
  swap
  --> plain : ¬probe_guided p = 0
  · have same (P : Poly lattice_dim) : scaleJets (fun _ => 1) P = P := ext_jet (by simp)
    --> same : ∀ (P : Poly lattice_dim), (scaleJets fun x => 1) P = P
    simp [plain, same, pos]
  -- Each symmetry multiplies a factor by a sign.
  --> plain : probe_guided p = 0
  have flips (g : Fin (fold_order (probe_fold p))) (s) : foldMap (probe_fold p) g
      (probeFactor p s) = mirror_sign p g ^ factor_flips s • probeFactor p s := by
    have tilts (k) := h.mirrors.foldMap_tiltCoeff hu g.2 h.linearPart_symmetric k (by simp [plain])
    --> tilts : ∀ (k : Fin 2) (n : ℕ) (P : MvPolynomial (Var lattice_dim) ℝ), (foldMap (probe_fold p) ↑g) ((tiltCoeff (slopes (probeFrame p k)) n) P) = (mirror_sign p ↑g ^ ↑k) ^ n • (tiltCoeff (slopes (probeFrame p k)) n) ((foldMap (probe_fold p) ↑g) P)
    simp only [slopes_eq_probeAxis, Fin.forall_fin_two, Fin.val_zero, Fin.val_one] at tilts
    --> tilts : (∀ (n : ℕ) (P : MvPolynomial (Var lattice_dim) ℝ), (foldMap (probe_fold p) ↑g) ((tiltCoeff (probeAxis p 0) n) P) = (mirror_sign p ↑g ^ 0) ^ n • (tiltCoeff (probeAxis p 0) n) ((foldMap (probe_fold p) ↑g) P)) ∧ ∀ (n : ℕ) (P : MvPolynomial (Var lattice_dim) ℝ), (foldMap (probe_fold p) ↑g) ((tiltCoeff (probeAxis p 1) n) P) = (mirror_sign p ↑g ^ 1) ^ n • (tiltCoeff (probeAxis p 1) n) ((foldMap (probe_fold p) ↑g) P)
    simp [probeFactor, probeTerm, tiltTerm, tilts, factor_flips, pow_add, mul_smul,
      h.mirrors.foldMap_probed hu g.2 (h.isSymmetric _) (s.mod_lt two_pos)]
  have folded := h.mirrors.toFoldFacts.sum_mean_mul hf (probeFactor p s)
    (probeFactor p t * probeFactor p u)
  --> folded : ∑ g ∈ range (fold_order (probe_fold p)), mean ((foldMap (probe_fold p) g) (probeFactor p s) * (scaleJets fun μ => foldWeight (probe_fold p) (Multiset.map (fun x => x.1) μ)) ((foldMap (probe_fold p) g) (probeFactor p t * probeFactor p u))) = ↑(fold_order (probe_fold p)) * mean (probeFactor p s * (probeFactor p t * probeFactor p u))
  simp only [sum_range, map_mul, flips, smul_mul_smul_comm, map_smul, ← pow_add, smul_eq_mul,
    ← sum_mul, ← add_assoc] at folded
  --> folded : (∑ i, mirror_sign p ↑i ^ (factor_flips s + factor_flips t + factor_flips u)) * mean (probeFactor p s * … (probeFactor p t * probeFactor p u)) = …
  simp [plain, sum_range, folded, pos]

theorem tied_eq {k} (ht : t < factor_count) (lt : k < factor_size p t) :
    third_tied (span_start 1 p + k) = third_ties p k := by
  have found := (h.dict (h.union_lt (h.lt_unions hp)) 0).found lt
  --> found : k < dict_count (union_dict p) 0
  rw [third_tied, span_owner_eq hp (found.trans_le (h.room p hp t ht t t.lt_add_one).1),
    Nat.add_sub_cancel_left]

variable (known : probe_known p (t % 2 + u % 2) = 3) (le : u ≤ t)

include known le in
/-- The table holds the leading coefficients of the product of two factors. -/
theorem encloses_product (ht : t < factor_count) (lt : unionFind p μ < factor_size p t)
    (leads : third_ties p (unionFind p μ) ≠ 0) :
    Encloses 0x20000000000 (third_product (span_start 2 (third_list p t u) + unionFind p μ))
      (lineWeight μ * jet μ (probeFactor p t * probeFactor p u) /
        product_unit (factor_field p t) (factor_field p u)) := by
  have hu := le.trans_lt ht
  --> hu : u < factor_count
  have hd := h.union_lt (h.lt_unions hp)
  --> hd : union_dict p < dict_total
  obtain ⟨-, sizes, room⟩ := h.room p hp t ht u (by omega)
  --> sizes : factor_size p t ≤ factor_size p u
  --> room : probe_known p (t % 2 + u % 2) ≠ 3 ∨ factor_size p t ≤ span_length 2 (third_list p t u)
  have root {s n} (hs : s < factor_count) (pos : 0 < factor_size p s) :
      HasRow (factor_field p s) n 0 := by
    simpa [HasRow, (h.factor_field_eq hp hs).2.1]
  have digits := two_digits (two_digits ht hu).1 hp
  --> digits : (t * factor_count + u) * probe_exact + p < factor_count * factor_count * probe_exact ∧ ((t * factor_count + u) * probe_exact + p) / probe_exact = t * factor_count + u ∧ ((t * factor_count + u) * probe_exact + p) % probe_exact = p
  rw [third_product, span_owner_eq (by simpa [third_list] using digits.1)
    (lt.trans_le (room.neg_resolve_left known))]
  simp only [Nat.add_sub_cancel_left, third_list, digits, two_digits ht hu, h.tied_eq hp ht lt,
    leads, ite_false]
  --> ⊢ Encloses 2199023255552 (product_tally 1 (factor_field p t) (factor_field p u) (dict_cursor (union_dict p) site_origin (unionFind p μ)) 0 0) …
  rw [← h.productJet_eq hp ht hu, ← lineWeight_map h.label_bijective.1]
  --> ⊢ Encloses 2199023255552 … (lineWeight (Multiset.map label μ) * productJet (factor_field p t) (factor_field p u) (Multiset.map label μ) / …)
  have spells :=
    spells_zero (p := dict_cursor (union_dict p) site_origin (unionFind p μ)) (q := 0) le_rfl
  --> spells : Spells (dict_cursor (union_dict p) site_origin (unionFind p μ)) 0 0 (max (dict_cursor (union_dict p) site_origin (unionFind p μ)) 0 / 4294967296) (spell (dict_cursor (union_dict p) site_origin (unionFind p μ)) + spell 0)
  rw [spell_zero, add_zero, h.spell_cursor hd lt h.origin_le] at spells
  --> spells : Spells … 0 0 … (Multiset.map label μ)
  exact h.encloses (h.areFactors hp ht hu) ⟨root ht lt.pos, root hu (lt.pos.trans_le sizes)⟩ spells
    fun _ => (h.factor_field_eq hp ht).1.2

include known le in
/-- The certificate encloses the mean of a product of three factors. -/
theorem sorted_near (hs : s < factor_count) (order : t ≤ s) :
    |mean (probeFactor p s * (probeFactor p t * probeFactor p u)) - third_sorted p 0 s t u| ≤
      third_sorted p 1 s t u := by
  have hu := h.lt_unions hp
  --> hu : p < union_count
  have D := h.varDict (h.union_lt hu) site_origin
  --> D : IsDictionary (varFind (union_dict p) site_origin) (dict_count (union_dict p))
  obtain ⟨S, hS, loop⟩ := D.exists_level (order_level (s / 2))
  --> S : Finset (Multiset (Var lattice_dim))
  --> hS : ∀ (μ : Multiset (Var lattice_dim)), μ ∈ S ↔ varFind (union_dict p) site_origin μ < dict_count (union_dict p) (order_level (s / 2))
  --> loop : ∀ (g : ℕ → ℝ), ∑ k ∈ range (dict_count (union_dict p) (order_level (s / 2))), g k = ∑ μ ∈ S, g (varFind (union_dict p) site_origin μ)
  rw [h.mean_folded hp, third_sorted, third_sorted]
  generalize third_sign .. = sign
  --> sign : ℝ  ⊢ (long)
  obtain rfl | ne := eq_or_ne sign 0
  · simp
  --> ne : sign ≠ 0  ⊢ (long)
  simp only [ne, one_ne_zero, reduceIte, factor_size, loop, lineSum, mul_sum, sum_div,
    jet_scaleJets, (D.within (p := probeFactor p s) hS fun _ => h.term_lt hu).mean_mul]
  refine abs_sum_sub_sum_le fun μ lt => ?_
  --> μ : Multiset (Var lattice_dim);  lt : μ ∈ S  ⊢ (long)
  rw [hS] at lt
  --> lt : varFind (union_dict p) site_origin μ < dict_count (union_dict p) (order_level (s / 2))  ⊢ (long)
  rw [h.unionShare_eq hp lt, h.tied_eq hp hs lt]
  split_ifs with leads
  --> leads : third_ties p (varFind (union_dict p) site_origin μ) = 0  ⊢ (long)
  · simp [leads]
  --> leads : ¬third_ties p (varFind (union_dict p) site_origin μ) = 0  ⊢ (long)
  obtain ⟨⟨field, -⟩, dict, value⟩ := h.factor_field_eq hp hs
  --> field : factor_field p s < field_count
  --> dict : field_dict (factor_field p s) = union_dict p ∧ field_level (factor_field p s) = order_level (s / 2)
  --> value : ∀ (μ : Multiset (Var lattice_dim)), valueAt (factor_field p s) (field_level (factor_field p s)) site_origin (Multiset.map label μ) = (jet μ) (probeFactor p s)
  --> ⊢ (long)
  have near := (h.wide_value (n := site_origin) (μ := μ.map label) field
    (by rwa [HasRow, fieldFind, dict.1, dict.2])).near
  --> near : |2 ^ 62 * (valueAt (factor_field p s) (field_level (factor_field p s)) site_origin (Multiset.map label μ) / field_unit (factor_field p s)) - signed_value (field_wide (field_start (factor_field p s) + fieldFind (factor_field p s) site_origin (Multiset.map label μ)))| ≤ 1
  --> ⊢ (long)
  rw [value, fieldFind, dict.1] at near
  --> near : |2 ^ 62 * ((jet μ) (probeFactor p s) / field_unit (factor_field p s)) - signed_value (field_wide (field_start (factor_field p s) + dictFind (union_dict p) site_origin (Multiset.map label μ)))| ≤ 1
  --> ⊢ (long)
  have product := h.encloses_product hp known le (by omega)
    (lt.trans_le (h.room p hp s hs t (by omega)).2.1) leads
  -- The error of one term in Parseval's sum.
  --> product : Encloses 2199023255552 (third_product (span_start 2 (third_list p t u) + unionFind p μ)) (lineWeight μ * (jet μ) (probeFactor p t * probeFactor p u) / product_unit (factor_field p t) (factor_field p u))
  --> ⊢ (long)
  have bound {x y : ℝ} {w tally} (near : |x - signed_value w| ≤ 1)
      (hy : Encloses 0x20000000000 tally y) :
      |x * y - signed_value w * signed_value (tally_centre 0x20000000000 tally)| ≤
        (w / 2 + 1 : ℕ) * tally_radius 0x20000000000 tally + 0x10000000000 := by
    grw [abs_sub_le _ (x * _), ← mul_sub, ← sub_mul, abs_mul, abs_mul,
      near, show |y - _| ≤ _ from hy, IsBase.centre_le (by simp [IsBase]),
      sub_le_iff_le_add'.1 ((abs_sub_abs_le_abs_sub ..).trans near)]
    --> ⊢ (|signed_value w| + 1) * ↑(tally_radius 2199023255552 tally) + 1 * ↑(2199023255552 / 2) ≤ …
    simp [abs_signed_value]
  have first := (h.rounded _ field).1
  --> first : 0 < field_unit (factor_field p s)  ⊢ (long)
  have second := h.unit_pos (h.areFactors (t := t) (u := u) hp (by omega) (by omega))
  --> second : 0 < product_unit (factor_field p t) (factor_field p u)  ⊢ (long)
  grw [← bound near product]
  rw [← abs_of_pos (a := _ / _ * product_unit ..) (by positivity), ← Nat.abs_cast (third_ties ..),
    ← abs_div, ← abs_mul, ← abs_mul, Nat.abs_cast,
    abs_of_pos (a := _ / _ * product_unit ..) (by positivity)]
  exact (congrArg abs (by field [(h.mirrors.ends _ (h.mirrors.mirrors p hu).1).1.ne'])).le

/-- So its third moments are within their errors. -/
theorem thirds_near (three : i + j = 3) (known : probe_known p j = 3) : MomentNear p i j := by
  have lt := h.probe_lt (h.lt_unions hp)
  --> lt : p < probe_count
  have check := h.thirds (p * 4 + j) (by omega)
  --> check : probe_known ((p * 4 + j) / 4) ((p * 4 + j) % 4) ≠ 3 ∨ third_error ((p * 4 + j) / 4) ((p * 4 + j) % 4) ≤ probe_error ((p * 4 + j) / 4) 3
  simp only [two_digits hp (show j < 4 by omega), known, ne_self_iff_false, false_or] at check
  --> check : third_error p j ≤ probe_error p 3
  unfold third_error at check
  extract_lets sorted triple moment at check
  -- We sort the three factors.
  --> sorted triple : ℕ → ℕ → ℕ → ℕ → ℝ;  moment : ℕ → ℕ → ℕ → ℝ
  --> check : √(∑ k ∈ range (probe_size 3), ∑ l ∈ range (probe_size 3), ↑k.factorial * ↑l.factorial * (|moment 0 k l - probe_moment p (3 - j) j k l| + moment 1 k l) ^ 2) ≤ probe_error p 3
  have triple_near {s t u} (bound : s < factor_count ∧ t < factor_count ∧ u < factor_count)
      (copies : s % 2 + t % 2 + u % 2 = j) :
      |mean (probeFactor p s * probeFactor p t * probeFactor p u) - triple 0 s t u| ≤
        triple 1 s t u := by
    simp only [triple, sorted]
    rw [ite_eq_left (by omega), ite_eq_left (by omega)]
    --> ⊢ |… - third_sorted p 0 (max (max s t) u) (max (min s t) (min (max s t) u)) (min (min s t) u)| ≤ third_sorted p 1 (max (max s t) u) (max (min s t) (min (max s t) u)) (min (min s t) u)
    refine le_of_eq_of_le ?_ (h.sorted_near hp (by clear * - known copies; /-> ⊢ probe_known p (max (min s t) (min (max s t) u) % 2 + min (min s t) u % 2) = 3 -/ grind [probe_known])
      (by omega) (by omega) (by omega))
    --> ⊢ … = |mean (probeFactor p (max (max s t) u) * (probeFactor p (max (min s t) (min (max s t) u)) * probeFactor p (min (min s t) u))) - third_sorted p 0 (max (max s t) u) (max (min s t) (min (max s t) u)) (min (min s t) u)|
    rw [show min (min s t) u = min (min s t) (min (max s t) u) by omega, fn_max_mul_fn_min,
      mul_left_comm, fn_max_mul_fn_min, ← mul_assoc, fn_min_mul_fn_max]
  -- Cauchy's rule gives the Taylor coefficients of their product.
  have near (k l) : |probeMoment p i j k l - moment 0 k l| ≤ moment 1 k l := by
    simp only [moment, show 3 - j = i by omega]
    split_ifs with beyond
    --> beyond : 3 * flow_degree < k + l  ⊢ |probeMoment p i j k l - 0| ≤ 0
    · simp [h.moment_eq_zero (i := i) (j := j) (k := k) (l := l) lt (by rwa [three, mul_comm])]
    --> beyond : ¬3 * flow_degree < k + l  ⊢ (long)
    have number {n k l} (le : k + l ≤ 3 * flow_degree) : factor_number i n k l < factor_count := by
      grind only [factor_number, factor_count, (h.orders k (by omega) l (by omega)).1]
    simp only [probeMoment, three, prod_range_succ, prod_range_zero, one_mul, tiltTerm_mul,
      sum_mul, map_sum]
    iterate 4 (refine abs_sum_sub_sum_le fun _ mem => ?_; rw [mem_range] at mem)
    --> mem✝² : x✝³ < l + 1;  mem✝¹ : x✝² < k + 1;  mem✝ : x✝¹ < x✝³ + 1;  mem : x✝ < x✝² + 1  ⊢ (long)
    iterate 3 rw [← h.factor_number_eq lt (by omega)]
    --> ⊢ |mean (probeFactor p (factor_number i 0 x✝ x✝¹) * probeFactor p (factor_number i 1 (x✝² - x✝) (x✝³ - x✝¹)) * probeFactor p (factor_number i 2 (k - x✝²) (l - x✝³))) - triple 0 (factor_number i 0 x✝ x✝¹) (factor_number i 1 (x✝² - x✝) (x✝³ - x✝¹)) (factor_number i 2 (k - x✝²) (l - x✝³))| ≤ triple 1 (factor_number i 0 x✝ x✝¹) (factor_number i 1 (x✝² - x✝) (x✝³ - x✝¹)) (factor_number i 2 (k - x✝²) (l - x✝³))
    exact triple_near (by and_intros <;> exact number (by omega))
      (by clear * - three; /-> ⊢ factor_number i 0 x✝ x✝¹ % 2 + factor_number i 1 (x✝² - x✝) (x✝³ - x✝¹) % 2 + factor_number i 2 (k - x✝²) (l - x✝³) % 2 = j -/ grind [factor_number])
  exact .of_near near (by rwa [three, show i = 3 - j by omega])

end ThirdFacts

end Jellium.Flow

end Flow.ThirdFacts

section Flow.PushFacts

/-! # The divergence from its certificate

The divergence is a sum over all sites. But in each split of a monomial, the highest variable of
each part tells us where to place that factor. So its jets are those of the product of fields 0
and 2. -/

open Numerics Finset MvPolynomial Jellium.Crystal

namespace Jellium.Flow

variable {n t : ℕ} {i : Site lattice_dim} {v w : Var lattice_dim}
  {α β μ : Multiset (Var lattice_dim)}

/-- The velocities of all the variables, when each particle moves by its own `ξ`. -/
noncomputable abbrev stateField := fullField flowPoly pushPoly flow_noise

/-- If a term of the divergence has a `ξ` at the origin, its variables are this close. -/
def Inside (v : Var lattice_dim) : Prop := Near 3 v.1 ∧ (v.2.1 → Near 2 v.1)

namespace FieldFacts

variable (h : FieldFacts)
include h

/-- A lead depends only on nearby `ζ`. -/
theorem of_lead (ne : jet μ (lead flowPoly flow_noise v) ≠ 0) :
    (v.2.1 ∨ μ = {v}) ∧ ∀ u ∈ μ, u.2.1 = false ∧ Near 1 (u.1 - v.1) := by
  unfold lead at ne
  --> ne : (jet μ) (if v.2.1 = true then -flow_noise⁻¹ • (shift v.1) (flowPoly v.2.2) else X v) ≠ 0
  split_ifs at ne with noise
  --> noise : v.2.1 = true;  ne : (jet μ) (-flow_noise⁻¹ • (shift v.1) (flowPoly v.2.2)) ≠ 0
  · obtain ⟨free, near⟩ := h.near_of_jet (right_ne_zero_of_smul (map_smul (jet μ) .. ▸ ne))
    --> free : (noiseSites μ).card = 0;  near : ∀ v_1 ∈ μ, Near 1 (v_1.1 - v.1)
    exact ⟨.inl noise,
      fun u mem => ⟨noiseSites_eq_zero.1 (Multiset.card_eq_zero.1 free) u mem, near u mem⟩⟩
  --> noise : ¬v.2.1 = true;  ne : (jet μ) (X v) ≠ 0
  · simp [show μ = {v} by simpa [jet_X] using ne, noise, h.near_mono near_zero]

/-- Each term of the push has a `ξ`, and only nearby variables. -/
theorem of_push (ne : jet μ (pushField pushPoly w) ≠ 0) :
    (noiseSites μ).card ≠ 0 ∧ ∀ u ∈ μ, Near 1 (u.1 - w.1) := by
  unfold pushField at ne
  --> ne : (jet μ) (if w.2.1 = true then 0 else (shift w.1) (pushPoly w.2.2)) ≠ 0
  split_ifs at ne
  --> h✝ : w.2.1 = true;  ne : (jet μ) 0 ≠ 0
  exacts [absurd (map_zero _) ne, h.near_of_jet ne]

/-- So the terms of the divergence are local: all their variables are near a common head. -/
theorem inside (ne : divJet stateField μ ≠ 0) (origin : 0 ∈ noiseSites μ) : ∀ u ∈ μ, Inside u := by
  suffices ∃ j, ∀ u ∈ μ, Near 2 (u.1 - j) ∧ (u.2.1 → Near 1 (u.1 - j)) by
    --> this : ∃ j, ∀ u ∈ μ, Near 2 (u.1 - j) ∧ (u.2.1 = true → Near 1 (u.1 - j))
    obtain ⟨j, near⟩ := this
    --> j : Site lattice_dim;  near : ∀ u ∈ μ, Near 2 (u.1 - j) ∧ (u.2.1 = true → Near 1 (u.1 - j))
    obtain ⟨z, ⟨mem, noise⟩, zero⟩ := by
      simpa only [noiseSites, Multiset.mem_map, Multiset.mem_filter] using origin
    --> z : Var lattice_dim;  zero : z.1 = 0;  mem : z ∈ μ;  noise : z.2.1 = true
    have centre : Near 1 j := by simpa [zero] using ((near z mem).2 noise).neg
    exact fun u mem => (near u mem).imp (by simpa using ·.add centre) fun near noise => by
      --> u : Var lattice_dim;  mem : u ∈ μ;  near : u.2.1 = true → Near 1 (u.1 - j);  noise : u.2.1 = true
      --> ⊢ Near 2 u.1
      simpa using (near noise).add centre
  rw [divJet_fullField] at ne
  --> ne : leibniz (fun α β => markSum (leadDot flowPoly pushPoly flow_noise β) α) μ + markSum (fun v ν => if v.2.1 = true ∧ ν = {v} then flow_noise⁻¹ else 0) μ ≠ 0
  obtain product | square := (by grind : ∀ {x y : ℝ}, x + y ≠ 0 → x ≠ 0 ∨ y ≠ 0) ne
  --> product : leibniz (fun α β => markSum (leadDot flowPoly pushPoly flow_noise β) α) μ ≠ 0
  · obtain ⟨_, β, rfl, split⟩ := exists_of_leibniz_ne_zero product
    --> β : Multiset (Var lattice_dim);  split : markSum (leadDot flowPoly pushPoly flow_noise β) w✝ ≠ 0
    --> ne : leibniz … (w✝ + β) + markSum … (w✝ + β) ≠ 0;  origin : 0 ∈ noiseSites (w✝ + β)
    --> product : leibniz (fun α β => markSum (leadDot flowPoly pushPoly flow_noise β) α) (w✝ + β) ≠ 0
    --> ⊢ ∃ j, ∀ u ∈ w✝ + β, Near 2 (u.1 - j) ∧ (u.2.1 = true → Near 1 (u.1 - j))
    obtain ⟨v, α, rfl, marked⟩ := exists_of_markSum_ne_zero split
    --> v : Var lattice_dim;  α : Multiset (Var lattice_dim)
    --> marked : leadDot flowPoly pushPoly flow_noise β v α ≠ 0
    --> split : markSum (leadDot flowPoly pushPoly flow_noise β) (v ::ₘ α) ≠ 0
    --> ne : leibniz … (v ::ₘ α + β) + markSum … (v ::ₘ α + β) ≠ 0;  origin : 0 ∈ noiseSites (v ::ₘ α + β)
    --> product : leibniz (fun α β => markSum (leadDot flowPoly pushPoly flow_noise β) α) (v ::ₘ α + β) ≠ 0
    --> ⊢ ∃ j, ∀ u ∈ v ::ₘ α + β, Near 2 (u.1 - j) ∧ (u.2.1 = true → Near 1 (u.1 - j))
    obtain ⟨ρ, w, left, right⟩ := exists_of_lineDot_ne_zero marked
    --> ρ : Multiset (Var lattice_dim);  w : Var lattice_dim
    --> left : gradJets (lead flowPoly flow_noise v) α ρ w ≠ 0
    --> right : (jet (β + ρ)) (pushField pushPoly w) ≠ 0
    have head : Near 1 (v.1 - w.1) := by simpa using ((h.of_lead left).2 w (by simp)).2.neg
    refine ⟨w.1, fun u mem => ?_⟩
    --> u : Var lattice_dim;  mem : u ∈ v ::ₘ α + β
    --> ⊢ Near 2 (u.1 - w.1) ∧ (u.2.1 = true → Near 1 (u.1 - w.1))
    obtain rfl | mem | mem : u = v ∨ u ∈ α ∨ u ∈ β := by simpa using mem
    · exact ⟨h.near_mono head, fun _ => head⟩
    · obtain ⟨kind, near⟩ := (h.of_lead left).2 u (by simp [mem])
      --> kind : u.2.1 = false;  near : Near 1 (u.1 - v.1)
      simpa [kind] using near.add head
    · have near := (h.of_push right).2 u (by simp [mem])
      --> near : Near 1 (u.1 - w.1)
      exact ⟨h.near_mono near, fun _ => near⟩
  --> square : markSum (fun v ν => if v.2.1 = true ∧ ν = {v} then flow_noise⁻¹ else 0) μ ≠ 0
  obtain ⟨v, ν, rfl, marked⟩ := exists_of_markSum_ne_zero square
  --> v : Var lattice_dim;  ν : Multiset (Var lattice_dim)
  --> marked : (if v.2.1 = true ∧ ν = {v} then flow_noise⁻¹ else 0) ≠ 0
  --> ne : leibniz … (v ::ₘ ν) + markSum … (v ::ₘ ν) ≠ 0;  origin : 0 ∈ noiseSites (v ::ₘ ν)
  --> square : markSum (fun v ν => if v.2.1 = true ∧ ν = {v} then flow_noise⁻¹ else 0) (v ::ₘ ν) ≠ 0
  --> ⊢ ∃ j, ∀ u ∈ v ::ₘ ν, Near 2 (u.1 - j) ∧ (u.2.1 = true → Near 1 (u.1 - j))
  exact ⟨v.1, by simp [(ite_ne_right_iff.1 marked).1.2, h.near_mono near_zero]⟩

/-! ## The leads -/

/-- The jet of a lead, at a monomial whose highest variable is `t`. -/
theorem valueAt_lead (le : 2 ≤ t) (ν) : valueAt 0 0 (product_place 0 t) (t ::ₘ ν) =
    if slot_mark ≤ t / 2 then -flow_jet (t % 2) (dictFind 0 (product_place 0 t) ν) / flow_noise
    else if ν = {t} then 1 else 0 := by
  have hd := h.lt_total 2
  --> hd : 2 < dict_total
  have he := h.lt_total 0
  --> he : 0 < dict_total
  have mark : 1 < slot_mark ∧ site_count ≤ slot_mark := by grind [slot_mark, site_origin, h.sizes]
  have place : t / 2 = (if slot_mark ≤ t / 2 then slot_mark else 1) + product_place 0 t := by
    grind [product_place]
  generalize product_place 0 t = n at *
  --> n : ℕ;  place : t / 2 = (if slot_mark ≤ t / 2 then slot_mark else 1) + n
  --> ⊢ valueAt 0 0 n (t ::ₘ ν) = if slot_mark ≤ t / 2 then -flow_jet (t % 2) (dictFind 0 n ν) / flow_noise else if ν = {t} then 1 else 0
  have twin {d e μ} (hd : d < dict_total) (he : e < dict_total)
      (lt : dictFind d n μ < dict_count d 0) :
      dict_twin d 0 e 0 (dictFind d n μ) = dictFind e n μ := by
    rw [h.twin_spelt he n, zero_add, h.spelt_find hd lt]
  -- The flow uses neither a `ξ` nor the distant slot.
  have out {u μ} (mem : u ∈ μ) (far : slot_mark + n ≤ u / 2 ∨ u / 2 = 1 + n) (c) :
      flow_jet c (dictFind 0 n μ) = 0 := by
    refine ite_eq_right fun lt => ?_
    --> lt : dictFind 0 n μ < dict_size 0  ⊢ False
    obtain ⟨j, lt, ne, rfl, -⟩ := h.of_mem he lt mem
    --> j : ℕ;  lt : j < dict_size 0;  ne : j ≠ 0;  mem : dict_last 0 j + 2 * n ∈ μ
    --> far : slot_mark + n ≤ (dict_last 0 j + 2 * n) / 2 ∨ (dict_last 0 j + 2 * n) / 2 = 1 + n
    have := And.intro (h.nearby 0 he j lt) h.leads.1
    --> this : (0 / 2 = 1 ∨ j = 0 ∨ slot_near (if 0 / 4 = 1 then 2 else 1) (dict_last 0 j / 2) ≠ 0) ∧ slot_near 2 1 = 0
    clear * - this mark far ne
    grind [slot_near]
  trans if dictFind 2 n (t ::ₘ ν) < dict_count 2 0 then lead_jet (dictFind 2 n (t ::ₘ ν)) else 0
  --> ⊢ valueAt 0 0 n (t ::ₘ ν) = if dictFind 2 n (t ::ₘ ν) < dict_count 2 0 then lead_jet (dictFind 2 n (t ::ₘ ν)) else 0
  · simp [valueAt, fieldFind, field_dict, field_jet, field_fine, h.find_eq_zero hd]
  --> ⊢ (if dictFind 2 n (t ::ₘ ν) < dict_count 2 0 then lead_jet (dictFind 2 n (t ::ₘ ν)) else 0) = …
  refine ite_eq_of_ne_zero (fun ne => ?_) fun lt => ?_
  --> ne : (if slot_mark ≤ t / 2 then -flow_jet (t % 2) (dictFind 0 n ν) / flow_noise else if ν = {t} then 1 else 0) ≠ 0
  --> ⊢ dictFind 2 n (t ::ₘ ν) < dict_count 2 0
  · obtain ⟨square, leads⟩ := h.leads.2 (t % 2) (by omega)
    --> square : dict_step 2 (dict_step 2 0 (2 + t % 2)) (2 + t % 2) < dict_size 2
    --> leads : ∀ k < dict_size 0, dict_step 2 (dict_twin 0 0 2 0 k) (2 * slot_mark + t % 2) < dict_size 2
    split_ifs at ne place with noise same
    --> noise : slot_mark ≤ t / 2;  ne : -flow_jet (t % 2) (dictFind 0 n ν) / flow_noise ≠ 0
    --> place : t / 2 = slot_mark + n
    · have lt := lt_of_flow_jet (neg_ne_zero.1 (left_ne_zero_of_mul ne))
      --> lt : dictFind 0 n ν < dict_count 0 0
      rw [h.find_cons hd, ← twin he hd lt, show t - 2 * n = 2 * slot_mark + t % 2 by omega]
      --> ⊢ dict_step 2 (dict_twin 0 0 2 0 (dictFind 0 n ν)) (2 * slot_mark + t % 2) < dict_count 2 0
      exact leads _ lt
    --> noise : ¬slot_mark ≤ t / 2;  place : t / 2 = 1 + n;  same : ν = {t};  ne : 1 ≠ 0
    · rwa [same, ← Multiset.cons_zero, h.find_cons hd, h.find_cons hd, dictFind, readWord_zero,
        show t - 2 * n = 2 + t % 2 by omega]
    --> noise : ¬slot_mark ≤ t / 2;  place : t / 2 = 1 + n;  same : ¬ν = {t};  ne : 0 ≠ 0
    · exact absurd rfl ne
  -- The numerics split off the highest variable. If that is not `t`, then both sides vanish.
  --> lt : dictFind 2 n (t ::ₘ ν) < dict_count 2 0  ⊢ lead_jet (dictFind 2 n (t ::ₘ ν)) = …
  obtain ⟨ρ, eq, parent, older, -, top⟩ := h.exists_cons hd lt Multiset.cons_ne_zero
  --> ρ : Multiset ℕ;  eq : t ::ₘ ν = (dict_last 2 (dictFind 2 n (t ::ₘ ν)) + 2 * n) ::ₘ ρ
  --> parent : dict_parent 2 (dictFind 2 n (t ::ₘ ν)) = dictFind 2 n ρ
  --> older : dictFind 2 n ρ < dict_count 2 0
  --> top : (t ::ₘ ν).sup = dict_last 2 (dictFind 2 n (t ::ₘ ν)) + 2 * n
  replace top := top ▸ Multiset.le_sup (ν.mem_cons_self t)
  --> top : t ≤ dict_last 2 (dictFind 2 n (t ::ₘ ν)) + 2 * n
  simp only [lead_jet, parent, twin hd he older]
  --> ⊢ (if slot_mark ≤ dict_last 2 (dictFind 2 n (t ::ₘ ν)) / 2 then -flow_jet (dict_last 2 (dictFind 2 n (t ::ₘ ν)) % 2) (dictFind 0 n ρ) / flow_noise else ↑(if dict_last 2 (dictFind 2 n (t ::ₘ ν)) / 2 = 1 ∧ dictFind 2 n ρ = dict_step 2 0 (dict_last 2 (dictFind 2 n (t ::ₘ ν))) then 1 else 0)) = …
  generalize dict_last 2 _ = u at eq top
  --> u : ℕ;  eq : t ::ₘ ν = (u + 2 * n) ::ₘ ρ;  top : t ≤ u + 2 * n
  --> ⊢ (if slot_mark ≤ u / 2 then -flow_jet (u % 2) (dictFind 0 n ρ) / flow_noise else ↑(if u / 2 = 1 ∧ dictFind 2 n ρ = dict_step 2 0 u then 1 else 0)) = …
  have single : dictFind 2 n ρ = dict_step 2 0 u ↔ ρ = {u + 2 * n} := by
    rw [show dict_step 2 0 u = dictFind 2 n ((u + 2 * n) ::ₘ 0) by
      simp [h.find_cons hd, -Multiset.cons_zero]]
    --> ⊢ dictFind 2 n ρ = dictFind 2 n ((u + 2 * n) ::ₘ 0) ↔ ρ = {u + 2 * n}
    exact ⟨fun eq => ((h.dict hd n).inj older eq.symm).symm, congrArg _⟩
  push_cast [single]
  --> ⊢ (if slot_mark ≤ u / 2 then … else if u / 2 = 1 ∧ ρ = {u + 2 * n} then 1 else 0) = …
  obtain ⟨rfl, rfl⟩ | ⟨ne, σ, rfl, rfl⟩ := Multiset.cons_eq_cons.1 eq
  --> le : 2 ≤ u + 2 * n
  --> place : (u + 2 * n) / 2 = (if slot_mark ≤ (u + 2 * n) / 2 then slot_mark else 1) + n
  --> lt : dictFind 2 n ((u + 2 * n) ::ₘ ν) < dict_count 2 0;  top : u + 2 * n ≤ u + 2 * n
  --> older : dictFind 2 n ν < dict_count 2 0;  single : dictFind 2 n ν = dict_step 2 0 u ↔ ν = {u + 2 * n}
  --> parent : dict_parent 2 (dictFind 2 n ((u + 2 * n) ::ₘ ν)) = dictFind 2 n ν
  --> eq : (u + 2 * n) ::ₘ ν = (u + 2 * n) ::ₘ ν
  --> ⊢ (if slot_mark ≤ u / 2 then -flow_jet (u % 2) (dictFind 0 n ν) / flow_noise else if u / 2 = 1 ∧ ν = {u + 2 * n} then 1 else 0) = if slot_mark ≤ (u + 2 * n) / 2 then -flow_jet ((u + 2 * n) % 2) (dictFind 0 n ν) / flow_noise else if ν = {u + 2 * n} then 1 else 0
  · rw [Nat.add_mul_mod_self_left]
    --> ⊢ … = if slot_mark ≤ (u + 2 * n) / 2 then -flow_jet (u % 2) (dictFind 0 n ν) / flow_noise else if ν = {u + 2 * n} then 1 else 0
    clear * - place mark
    grind
  --> ne : t ≠ u + 2 * n;  σ : Multiset ℕ;  lt : dictFind 2 n (t ::ₘ (u + 2 * n) ::ₘ σ) < dict_count 2 0
  --> older : dictFind 2 n (t ::ₘ σ) < dict_count 2 0
  --> single : dictFind 2 n (t ::ₘ σ) = dict_step 2 0 u ↔ t ::ₘ σ = {u + 2 * n}
  --> parent : dict_parent 2 (dictFind 2 n (t ::ₘ (u + 2 * n) ::ₘ σ)) = dictFind 2 n (t ::ₘ σ)
  --> eq : t ::ₘ (u + 2 * n) ::ₘ σ = (u + 2 * n) ::ₘ t ::ₘ σ
  --> ⊢ (if slot_mark ≤ u / 2 then -flow_jet (u % 2) (dictFind 0 n (t ::ₘ σ)) / flow_noise else if u / 2 = 1 ∧ t ::ₘ σ = {u + 2 * n} then 1 else 0) = if slot_mark ≤ t / 2 then -flow_jet (t % 2) (dictFind 0 n ((u + 2 * n) ::ₘ σ)) / flow_noise else if (u + 2 * n) ::ₘ σ = {t} then 1 else 0
  rw [out (σ.mem_cons_self t) (by grind only)]
  --> ⊢ (if slot_mark ≤ u / 2 then -0 / flow_noise else …) = …
  have zero (_ : slot_mark ≤ t / 2) := out (σ.mem_cons_self (u + 2 * n)) (by grind only)
  --> zero : slot_mark ≤ t / 2 → ∀ (c : ℕ), flow_jet c (dictFind 0 n ((u + 2 * n) ::ₘ σ)) = 0
  simp +contextual [eq_comm (b := ({_} : Multiset ℕ)), Multiset.singleton_eq_cons_iff, ne, ne.symm,
    zero]

theorem fits_anchor (inside : Inside v) (noise : v.2.1) : Fits (product_place 0 (label v)) v.1 := by
  simpa [product_place, (h.label_slot (h.numbered inside.1)).2, noise] using h.fits (inside.2 noise)

/-- Field 0 holds the jets of the leads. -/
theorem jet_lead (inside : Inside v) :
    valueAt 0 0 (product_place 0 (label v)) (label v ::ₘ μ.map label) =
      jet μ (lead flowPoly flow_noise v) := by
  have num := h.numbered inside.1
  --> num : IsNumbered v.1
  rw [h.valueAt_lead (by grind only [h.label_eq num, h.sizes]), lead, ← Multiset.map_singleton]
  --> ⊢ (if slot_mark ≤ label v / 2 then -flow_jet (label v % 2) (dictFind 0 (product_place 0 (label v)) (Multiset.map label μ)) / flow_noise else if Multiset.map label μ = Multiset.map label {v} then 1 else 0) = (jet μ) (if v.2.1 = true then -flow_noise⁻¹ • (shift v.1) (flowPoly v.2.2) else X v)
  simp only [(h.label_slot num).1, Multiset.map_eq_map h.label_bijective.1, ← jet_X]
  --> ⊢ (if v.2.1 = true then … else (jet μ) (X v)) = …
  split_ifs with noise
  --> noise : v.2.1 = true  ⊢ … = (jet μ) (-flow_noise⁻¹ • (shift v.1) (flowPoly v.2.2))
  · rw [map_smul, h.jet_flowPoly (h.fits_anchor inside noise), h.label_div.2, smul_eq_mul]
    --> ⊢ -flow_jet (↑v.2.2) … / flow_noise = -flow_noise⁻¹ * flow_jet (↑v.2.2) (varFind 0 (product_place 0 (label v)) μ)
    ring
  --> noise : ¬v.2.1 = true  ⊢ (jet μ) (X v) = (jet μ) (X v)
  · rfl

/-! ## The push -/

omit h in
theorem fieldAt_push (μ w) :
    fieldAt 2 n μ w = if pushTerm 0 n μ w ≠ 0 then push_jet (pushTerm 0 n μ w) else 0 := by
  rw [← fieldTerm_push two_pos]
  --> ⊢ fieldAt 2 n μ w = if fieldTerm (2 + 0) n μ w ≠ 0 then push_jet (fieldTerm (2 + 0) n μ w) else 0
  simp +contextual [fieldAt, field_jet, field_fine]

/-- The push is found at any `n` that is the anchor of the highest `ξ`, if there is one. -/
theorem jet_push (inside : ∀ u ∈ μ, Inside u)
    (anchor : ∀ k, (μ.map label).sup / 2 = slot_mark + k → k = n) :
    fieldAt 2 n (μ.map label) (label w) = jet μ (pushField pushPoly w) := by
  have hd := h.lt_total 4
  --> hd : 4 < dict_total
  rw [fieldAt_push]
  -- First, the graph has each term of the push, by `covers` and a translation.
  --> ⊢ (if pushTerm 0 n (Multiset.map label μ) (label w) ≠ 0 then push_jet (pushTerm 0 n (Multiset.map label μ) (label w)) else 0) = (jet μ) (pushField pushPoly w)
  refine ite_eq_of_ne_zero (fun ne => ?_) fun ne => ?_
  --> ne : (jet μ) (pushField pushPoly w) ≠ 0  ⊢ pushTerm 0 n (Multiset.map label μ) (label w) ≠ 0
  · obtain ⟨j, _ | _, c⟩ := w
    swap
    --> j : Site lattice_dim;  c : Fin lattice_dim;  ne : (jet μ) (pushField pushPoly (j, true, c)) ≠ 0
    --> ⊢ pushTerm 0 n (Multiset.map label μ) (label (j, true, c)) ≠ 0
    · simp [pushField] at ne
    --> j : Site lattice_dim;  c : Fin lattice_dim;  ne : (jet μ) (pushField pushPoly (j, false, c)) ≠ 0
    --> ⊢ pushTerm 0 n (Multiset.map label μ) (label (j, false, c)) ≠ 0
    rw [pushField, ite_eq_right nofun, jet_shift, jet_statePart] at ne
    --> ne : (if (noiseSites (moved (-(j, false, c).1) μ)).card ≠ 0 then (jet (moved (-(j, false, c).1) μ)) (symmetrised seedPoly (j, false, c).2.2) else 0) ≠ 0
    obtain ⟨some, ne⟩ := ite_ne_right_iff.1 ne
    --> some : (noiseSites (moved (-(j, false, c).1) μ)).card ≠ 0
    --> ne : (jet (moved (-(j, false, c).1) μ)) (symmetrised seedPoly (j, false, c).2.2) ≠ 0
    obtain ⟨near, cover⟩ := h.covers ne
    --> near : ∀ v ∈ moved (-(j, false, c).1) μ, Near 1 v.1
    --> cover : varFind 0 site_origin (moved (-(j, false, c).1) μ) < dict_count 0 0 ∨ ∃ v ∈ moved (-(j, false, c).1) μ, v.2.1 = true ∧ pushTerm 0 (siteNumber v.1) (Multiset.map label (moved (-(j, false, c).1) μ)) (label (0, false, (j, false, c).2.2)) ≠ 0
    obtain ⟨_, image, noise, term⟩ :=
      cover.resolve_left fun lt => some (by rw [h.noiseSites_eq lt]; /-> lt : varFind 0 site_origin (moved (-(j, false, c).1) μ) < dict_count 0 0  ⊢ Multiset.card 0 = 0 -/ rfl)
    --> image : w✝ ∈ moved (-(j, false, c).1) μ;  noise : w✝.2.1 = true
    --> term : pushTerm 0 (siteNumber w✝.1) (Multiset.map label (moved (-(j, false, c).1) μ)) (label (0, false, (j, false, c).2.2)) ≠ 0
    specialize near _ image
    --> near : Near 1 w✝.1
    obtain ⟨v, mem, rfl⟩ := Multiset.mem_map.1 image
    --> v : Var lattice_dim;  mem : v ∈ μ;  near : Near 1 (-(j, false, c).1 + v.1, v.2).1
    --> image : (-(j, false, c).1 + v.1, v.2) ∈ moved (-(j, false, c).1) μ
    --> noise : (-(j, false, c).1 + v.1, v.2).2.1 = true
    --> term : pushTerm 0 (siteNumber (-(j, false, c).1 + v.1, v.2).1) … … ≠ 0
    have fits := h.fits ((inside v mem).2 noise)
    --> fits : Fits (siteNumber v.1) v.1
    have centred {n i} (fits : Fits n i) (μ) (u : Var _) (near : Near 1 u.1) :
        pushTerm 0 n (μ.map label) (label (i + u.1, u.2)) =
          graph_step (push_graph 0) (varFind 4 site_origin (moved (-i) μ)) (letter u) := by
      rw [h.varFind_moved hd fits, pushTerm, h.label_add fits near, Nat.add_sub_cancel]
    have here := centred fits μ (-(-j + v.1), false, c) near.neg
    --> here : pushTerm 0 (siteNumber v.1) (Multiset.map label μ) (label (v.1 + (-(-j + v.1), false, c).1, (-(-j + v.1), false, c).2)) = graph_step (push_graph 0) (varFind 4 site_origin (moved (-v.1) μ)) (letter (-(-j + v.1), false, c))
    have there := centred (h.fits near) (moved (-j) μ) (-(-j + v.1), false, c) near.neg
    --> there : pushTerm 0 (siteNumber (-(j, false, c).1 + v.1, v.2).1) (Multiset.map label (moved (-j) μ)) (label ((-(j, false, c).1 + v.1, v.2).1 + (-(-j + v.1), false, c).1, (-(-j + v.1), false, c).2)) = graph_step (push_graph 0) (varFind 4 site_origin (moved (-(-(j, false, c).1 + v.1, v.2).1) (moved (-j) μ))) (letter (-(-j + v.1), false, c))
    simp only [add_neg_cancel, moved_moved] at there
    --> there : pushTerm 0 (siteNumber (-j + v.1)) (Multiset.map label (moved (-j) μ)) (label (0, false, c)) = graph_step (push_graph 0) (varFind 4 site_origin (moved (-(-j + v.1) + -j) μ)) (letter (-(-j + v.1), false, c))
    simp only [neg_add_rev, neg_neg, add_neg_cancel_left, add_neg_cancel_right] at here there
    --> here : pushTerm 0 (siteNumber v.1) (Multiset.map label μ) (label (j, false, c)) = graph_step (push_graph 0) … (letter (-v.1 + j, false, c))
    --> there : … = graph_step (push_graph 0) (varFind 4 site_origin (moved (-v.1) μ)) (letter (-v.1 + j, false, c))
    rw [there, ← here] at term
    --> term : pushTerm 0 (siteNumber v.1) (Multiset.map label μ) (label (j, false, c)) ≠ 0
    exact anchor _ (h.of_pushTerm two_pos term).1.2.2 ▸ term
  -- Second, each term of the graph has the right value.
  --> ne : pushTerm 0 n (Multiset.map label μ) (label w) ≠ 0
  --> ⊢ push_jet (pushTerm 0 n (Multiset.map label μ) (label w)) = (jet μ) (pushField pushPoly w)
  obtain ⟨⟨lt, mem, top⟩, late, parent, last, near, -⟩ := h.of_pushTerm two_pos ne
  --> lt : dictFind (4 + 0) n (Multiset.map label μ) < dict_count (4 + 0) 0
  --> mem : (Multiset.map label μ).sup ∈ Multiset.map label μ
  --> top : (Multiset.map label μ).sup / 2 = slot_mark + n
  --> late : dict_size (4 + 0) ≤ pushTerm 0 n (Multiset.map label μ) (label w)
  --> parent : dict_parent (4 + 0) (pushTerm 0 n (Multiset.map label μ) (label w)) = dictFind (4 + 0) n (Multiset.map label μ)
  --> last : dict_last (4 + 0) (pushTerm 0 n (Multiset.map label μ) (label w)) + 2 * n = label w
  --> near : slot_near 1 (dict_last (4 + 0) (pushTerm 0 n (Multiset.map label μ) (label w)) / 2) ≠ 0
  rw [add_zero] at lt late parent last near
  --> lt : dictFind 4 n (Multiset.map label μ) < dict_count 4 0
  --> late : dict_size 4 ≤ pushTerm 0 n (Multiset.map label μ) (label w)
  --> parent : dict_parent 4 (pushTerm 0 n (Multiset.map label μ) (label w)) = dictFind 4 n (Multiset.map label μ)
  --> last : dict_last 4 (pushTerm 0 n (Multiset.map label μ) (label w)) + 2 * n = label w
  --> near : slot_near 1 (dict_last 4 (pushTerm 0 n (Multiset.map label μ) (label w)) / 2) ≠ 0
  obtain ⟨v, mem, eq⟩ := Multiset.mem_map.1 mem
  --> v : Var lattice_dim;  mem : v ∈ μ;  eq : label v = (Multiset.map label μ).sup
  have noise := (h.label_slot (h.numbered (inside v mem).1)).1.1 (by omega)
  --> noise : v.2.1 = true
  have fits : Fits n v.1 := by
    simpa [product_place, eq, top] using h.fits_anchor (inside v mem) noise
  obtain ⟨u, head, near, kind⟩ := h.exists_letter near one_le_two
  --> u : Var lattice_dim;  head : dict_last 4 (pushTerm 0 n (Multiset.map label μ) (label w)) = letter u
  --> near : Near 1 u.1;  kind : u.2.1 = true → 1 = 2
  replace kind : u.2.1 = false := by simpa using kind
  rw [head, ← h.label_add fits near, h.label_bijective.1.eq_iff] at last
  --> last : (v.1 + u.1, u.2) = w
  rw [push_jet, ite_eq_right late.not_gt, head, parent, h.letter_div.1, h.letter_div.2, slotNumber,
    kind, ite_eq_right nofun, add_zero, h.seed_sum_eq (h.names_find hd fits lt) near, ← last]
  --> ⊢ (jet (moved (-v.1) μ)) ((shift u.1) (symmetrised seedPoly u.2.2)) = (jet μ) (pushField pushPoly (v.1 + u.1, u.2))
  have : noiseSites μ ≠ 0 := fun zero => by simp [noiseSites_eq_zero.1 zero v mem] at noise
  simp [pushField, kind, jet_shift, jet_statePart, noiseSites_moved, this]

/-! ## Their product -/

/-- The diagrams of our two fields are those of the divergence. -/
theorem pairJet_eq (inside : ∀ u ∈ α + β, Inside u) :
    pairJet 0 2 (α.map label) (β.map label) =
      markSum (leadDot flowPoly pushPoly flow_noise β) α := by
  have low {v μ u} (inside : Inside v) (ne : jet μ (lead flowPoly flow_noise v) ≠ 0) (mem : u ∈ μ) :
      Inside u ∧ u.2.1 = false ∧ label u / 2 < slot_mark := by
    obtain ⟨kind, near⟩ := (h.of_lead ne).2 u mem
    --> kind : u.2.1 = false;  near : Near 1 (u.1 - v.1)
    have close : Near 3 u.1 := (h.of_lead ne).1.elim
      (fun noise => by simpa using near.add (inside.2 noise))
      fun eq => Multiset.mem_singleton.1 (eq ▸ mem) ▸ inside.1
    simp [Inside, close, kind, ← not_le, (h.label_slot (h.numbered close)).1]
  obtain rfl | some := eq_or_ne α 0
  --> inside : ∀ u ∈ 0 + β, Inside u
  --> ⊢ pairJet 0 2 (Multiset.map label 0) (Multiset.map label β) = markSum (leadDot flowPoly pushPoly flow_noise β) 0
  · simp [pairJet]
  --> some : α ≠ 0
  obtain ⟨v, mem, top⟩ := α.exists_max_image label some
  --> v : Var lattice_dim;  mem : v ∈ α;  top : ∀ z ∈ α, label z ≤ label v
  obtain ⟨α, rfl⟩ := Multiset.exists_cons_of_mem mem
  --> inside : ∀ u ∈ v ::ₘ α + β, Inside u;  some : v ::ₘ α ≠ 0;  mem : v ∈ v ::ₘ α
  --> top : ∀ z ∈ v ::ₘ α, label z ≤ label v
  --> ⊢ pairJet 0 2 (Multiset.map label (v ::ₘ α)) (Multiset.map label β) = markSum … (v ::ₘ α)
  have hv := inside v (by simp)
  -- Only the highest variable can be that of the lead.
  --> hv : Inside v
  rw [markSum_cons, add_eq_left.2 (by_contra fun ne => ?_), leadDot]
  swap
  --> ne : ¬markSum (fun w ν => leadDot flowPoly pushPoly flow_noise β w (v ::ₘ ν)) α = 0  ⊢ False
  · obtain ⟨u, ν, rfl, marked⟩ := exists_of_markSum_ne_zero ne
    --> u : Var lattice_dim;  ν : Multiset (Var lattice_dim)
    --> marked : leadDot flowPoly pushPoly flow_noise β u (v ::ₘ ν) ≠ 0
    --> inside : ∀ u_1 ∈ v ::ₘ u ::ₘ ν + β, Inside u_1;  some : v ::ₘ u ::ₘ ν ≠ 0;  mem : v ∈ v ::ₘ u ::ₘ ν
    --> top : ∀ z ∈ v ::ₘ u ::ₘ ν, label z ≤ label v
    --> ne : ¬markSum (fun w ν => leadDot flowPoly pushPoly flow_noise β w (v ::ₘ ν)) (u ::ₘ ν) = 0
    obtain ⟨ρ, w, ne, -⟩ := exists_of_lineDot_ne_zero marked
    --> ρ : Multiset (Var lattice_dim);  w : Var lattice_dim
    --> ne : gradJets (lead flowPoly flow_noise u) (v ::ₘ ν) ρ w ≠ 0
    have hu := inside u (by simp)
    --> hu : Inside u
    have := (h.label_slot (h.numbered hu.1)).1.2
      ((h.of_lead ne).1.resolve_right (mt (congrArg Multiset.card) (by simp)))
    --> this : slot_mark ≤ label u / 2
    have := (low (u := v) hu ne (by simp)).2.2
    --> this : label v / 2 < slot_mark
    have := top u (by simp)
    --> this : label u ≤ label v
    omega
  --> ⊢ … = lineDot (gradJets (lead flowPoly flow_noise v) α) fun ρ w => (jet (β + ρ)) (pushField pushPoly w)
  obtain rfl | some := eq_or_ne β 0
  --> inside : ∀ u ∈ v ::ₘ α + 0, Inside u
  --> ⊢ pairJet 0 2 (Multiset.map label (v ::ₘ α)) (Multiset.map label 0) = lineDot … fun ρ w => (jet (0 + ρ)) (pushField pushPoly w)
  · refine (ite_eq_left (by simp)).trans (.symm (by_contra fun ne => ?_))
    --> ne : ¬(lineDot (gradJets (lead flowPoly flow_noise v) α) fun ρ w => (jet (0 + ρ)) (pushField pushPoly w)) = 0
    --> ⊢ False
    obtain ⟨ρ, w, left, right⟩ := exists_of_lineDot_ne_zero ne
    --> ρ : Multiset (Var lattice_dim);  w : Var lattice_dim
    --> left : gradJets (lead flowPoly flow_noise v) α ρ w ≠ 0
    --> right : (jet (0 + ρ)) (pushField pushPoly w) ≠ 0
    exact (h.of_push right).1 (Multiset.card_eq_zero.2 (noiseSites_eq_zero.2 fun u mem =>
      (low hv left (by simp [show u ∈ ρ by simpa using mem])).2.1))
  --> some : β ≠ 0
  have sup : ((v ::ₘ α).map label).sup = label v :=
    (Multiset.sup_le.2 (Multiset.forall_mem_map_iff.2 top)).antisymm (by simp)
  rw [pairJet_headed four_pos, ite_eq_right (by simpa), lineDot_map h.label_bijective]
  --> ⊢ (lineDot (fun ρ v_1 => fieldAt 0 (placeOf 0 (Multiset.map label (v ::ₘ α))) (Multiset.map label (v ::ₘ α) + Multiset.map label ρ) (label v_1)) fun ρ v => fieldAt 2 (placeOf 0 (Multiset.map label β)) (Multiset.map label β + Multiset.map label ρ) (label v)) = …
  refine lineDot_congr fun ρ w => ?_
  --> ρ : Multiset (Var lattice_dim);  w : Var lattice_dim
  --> ⊢ fieldAt 0 … … (label w) * fieldAt 2 (placeOf 0 (Multiset.map label β)) … (label w) = gradJets (lead flowPoly flow_noise v) α ρ w * …
  simp only [placeOf, sup, ← Multiset.map_add]
  --> ⊢ fieldAt 0 (product_place 0 (label v)) (Multiset.map label (v ::ₘ α + ρ)) (label w) * fieldAt 2 (product_place 0 (Multiset.map label β).sup) (Multiset.map label (β + ρ)) (label w) = …
  rw [h.fieldAt_eq two_pos,
    Multiset.cons_add, Multiset.map_cons, Multiset.cons_swap, ← Multiset.map_cons, h.jet_lead hv]
  --> ⊢ (jet (w ::ₘ (α + ρ))) (lead flowPoly flow_noise v) * … = …
  refine mul_eq_mul_left_iff.2 (or_iff_not_imp_right.2 fun ne => ?_)
  --> ne : ¬(jet (w ::ₘ (α + ρ))) (lead flowPoly flow_noise v) = 0
  --> ⊢ fieldAt 2 (product_place 0 (Multiset.map label β).sup) (Multiset.map label (β + ρ)) (label w) = (jet (β + ρ)) (pushField pushPoly w)
  have lines (u) (mem : u ∈ ρ) := low (u := u) hv ne (by simp [mem])
  --> lines : ∀ u ∈ ρ, Inside u ∧ u.2.1 = false ∧ label u / 2 < slot_mark
  refine h.jet_push (fun u mem =>
    (Multiset.mem_add.1 mem).elim (fun mem => inside u (by simp [mem])) (lines u · |>.1))
    fun k eq => ?_
  --> k : ℕ;  eq : (Multiset.map label (β + ρ)).sup / 2 = slot_mark + k
  --> ⊢ k = product_place 0 (Multiset.map label β).sup
  have : (ρ.map label).sup ≤ 2 * slot_mark - 1 := Multiset.sup_le.2
    (Multiset.forall_mem_map_iff.2 fun u mem => by have := (lines u mem).2.2; /-> u : Var lattice_dim;  mem : u ∈ ρ;  this : label u / 2 < slot_mark  ⊢ label u ≤ 2 * slot_mark - 1 -/ omega)
  rw [Multiset.map_add, Multiset.sup_add] at eq
  --> eq : max (Multiset.map label β).sup (Multiset.map label ρ).sup / 2 = slot_mark + k
  clear * - this eq
  grind [product_place]

/-- **The jets of the divergence.** -/
theorem divJet_eq (inside : ∀ u ∈ μ, Inside u) :
    divJet stateField μ = productJet 0 2 (μ.map label) +
      markSum (fun v ν => if v.2.1 ∧ ν = {v} then flow_noise⁻¹ else 0) μ := by
  rw [divJet_fullField, productJet, leibniz_map, add_left_inj]
  --> ⊢ leibniz (fun α β => markSum (leadDot flowPoly pushPoly flow_noise β) α) μ = leibniz (fun α β => pairJet 0 2 (Multiset.map label α) (Multiset.map label β)) μ
  exact leibniz_congr fun α β eq => (h.pairJet_eq (eq ▸ inside)).symm

end FieldFacts

end Jellium.Flow

end Flow.PushFacts

section Flow.ShapeFacts

/-! # One term for each shape

The kinetic energy is a sum over the terms of the divergence, per site. So we may move each term
until its highest `ξ` is at the origin. Of its images under the point group we then need only one,
which we choose by a hash that ignores translations. -/

open Numerics Finset Jellium.Crystal

namespace Jellium.Flow

variable {sites noise : Multiset (Site lattice_dim)} {V : Var lattice_dim → Poly lattice_dim}

/-- We calculate modulo a prime, with the powers of an arbitrary number. -/
def hashPower (k : ℤ) : ZMod 1048573 :=
  ↑(ZMod.unitOfCoprime (n := 1048573) 654321 (by norm_num) ^ k)

theorem hashPower_add (j k : ℤ) : hashPower (j + k) = hashPower j * hashPower k := by
  simp only [hashPower, zpow_add, Units.val_mul]

theorem hashPower_natCast (n : ℕ) : hashPower n = 654321 ^ n := by simp [hashPower]

/-- A character of the lattice, summed over the images of some sites under symmetry `g`. -/
noncomputable def powerSum (g : ℕ) (sites : Multiset (Site lattice_dim)) : ZMod 1048573 :=
  (sites.map fun i => hashPower (boxHeight site_box (turnSite g i) + site_origin)).sum

theorem powerSum_moved (g i) : powerSum g (sites.map (i + ·)) =
    hashPower (boxHeight site_box (turnSite g i)) * powerSum g sites := by
  simp [powerSum, ← Multiset.sum_map_mul_left, ← hashPower_add, add_assoc]

/-- The hash of a term's image has a power for each pair of a site and a `ξ`. The `ξ` count most. -/
noncomputable def shapeHash (sites noise : Multiset (Site lattice_dim)) (g : ℕ) : ℕ ×ₗ ℕ :=
  letI pairs (S) := powerSum g S * powerSum g (noise.map (-·))
  toLex ((pairs noise).val, (hashPower site_origin * pairs sites).val)

/-- The weight of the terms with these sites. -/
noncomputable def shapeWeight (sites noise : Multiset (Site lattice_dim)) : ℝ :=
  leadShare turn_total (shapeHash sites noise 0) (shapeHash sites noise)

/-- A translation multiplies the two factors of each hash by inverse powers. -/
theorem shapeHash_moved (i) :
    shapeHash (sites.map (i + ·)) (noise.map (i + ·)) = shapeHash sites noise := by
  ext1 g
  --> g : ℕ  ⊢ shapeHash … … g = shapeHash sites noise g
  have back : (noise.map (i + ·)).map (-·) = (noise.map (-·)).map (-i + ·) := by simp [add_comm]
  have one : hashPower 0 = 1 := hashPower_natCast 0
  simp only [shapeHash, back, powerSum_moved, mul_mul_mul_comm (hashPower _) _ (hashPower _),
    ← hashPower_add, map_neg, add_neg_cancel, one, one_mul]

namespace SymmetryFacts

variable (h : SymmetryFacts)
include h

/-- The weights of the images average to one. -/
theorem sum_shapeWeight : ∑ g ∈ range turn_total,
    shapeWeight (sites.map (turnSite g)) (noise.map (turnSite g)) = turn_total := by
  refine (sum_congr rfl fun g hg => ?_).trans (sum_leadShare h.group.1 (shapeHash sites noise))
  --> g : ℕ;  hg : g ∈ range turn_total
  --> ⊢ … = leadShare turn_total (shapeHash sites noise g) (shapeHash sites noise)
  rw [mem_range] at hg
  --> hg : g < turn_total
  have turned {k} (hk : k < turn_total) :
      shapeHash (sites.map (turnSite g)) (noise.map (turnSite g)) k =
        shapeHash sites noise (turn_times k g) := by
    simp [shapeHash, powerSum, h.turnSite_times hk hg]
  rw [shapeWeight, turned h.group.1, (h.group.2 g hg).1]
  --> ⊢ leadShare turn_total (shapeHash sites noise g) (shapeHash … …) = …
  exact leadShare_congr fun F =>
    (sum_congr rfl fun k hk => by rw [turned (mem_range.1 hk)]).trans (h.sum_times hg _)

/-- **It is enough to bound** the leading terms whose highest `ξ` is at the origin. -/
theorem sumLe (stationary : IsStationary V)
    (covariant : ∀ g < turn_total, IsCovariantField (turnSite g) (turnMatrix g) V)
    {G : Multiset (Var lattice_dim) → ℝ} {c : ℝ} (bound : SumLe G c) (nonneg : ∀ μ, 0 ≤ G μ)
    (le : ∀ μ, 0 ∈ noiseSites μ → (∀ i ∈ noiseSites μ, boxHeight site_box i ≤ 0) →
      shapeWeight (μ.map (·.1)) (noiseSites μ) * termCost V μ ≤ G μ) :
    SumLe (fun μ => noiseShare 0 μ * termCost V μ) c := by
  -- First we undo the translations.
  have leading := bound.noiseShare
    (F := fun μ => shapeWeight (μ.map (·.1)) (noiseSites μ) * termCost V μ) nonneg fun μ => by
    --> μ : Multiset (Var lattice_dim)
    --> ⊢ ∃ i, shapeWeight (Multiset.map (fun x => x.1) μ) (noiseSites μ) * termCost V μ ≤ G (moved i μ)
    by_cases none : noiseSites μ = 0
    --> none : noiseSites μ = 0
    · exact ⟨0, by simp [termCost, none, nonneg]⟩
    --> none : ¬noiseSites μ = 0
    obtain ⟨i, mem, top⟩ := Multiset.exists_max_image (boxHeight site_box) none
    --> i : Site lattice_dim;  mem : i ∈ noiseSites μ
    --> top : ∀ z ∈ noiseSites μ, (boxHeight site_box) z ≤ (boxHeight site_box) i
    refine ⟨-i, le_of_eq_of_le ?_ (le _ ?_ ?_)⟩ <;> rw [noiseSites_moved]
    --> ⊢ … = shapeWeight (Multiset.map (fun x => x.1) (moved (-i) μ)) (Multiset.map (fun x => -i + x) (noiseSites μ)) * termCost V (moved (-i) μ)
    · rw [stationary.termCost_moved, shapeWeight, ← shapeHash_moved (-i)]
      --> ⊢ leadShare turn_total (shapeHash (Multiset.map (fun x => -i + x) (Multiset.map (fun x => x.1) μ)) … 0) (shapeHash (Multiset.map (fun x => -i + x) (Multiset.map (fun x => x.1) μ)) (Multiset.map (fun x => -i + x) (noiseSites μ))) * termCost V μ = shapeWeight (Multiset.map (fun x => x.1) (moved (-i) μ)) (Multiset.map (fun x => -i + x) (noiseSites μ)) * termCost V μ
      simp [shapeWeight, moved]
    --> ⊢ 0 ∈ Multiset.map (fun x => -i + x) (noiseSites μ)
    · simpa [neg_add_eq_zero]
    --> ⊢ ∀ i_1 ∈ Multiset.map (fun x => -i + x) (noiseSites μ), (boxHeight site_box) i_1 ≤ 0
    · simpa using top
  -- Then we average over the point group.
  --> leading : SumLe (fun μ => noiseShare 0 μ * (shapeWeight (Multiset.map (fun x => x.1) μ) (noiseSites μ) * termCost V μ)) c
  have all := SumLe.sum fun g hg => (h.isTurn (mem_range.1 hg)).sumLe (w := shapeWeight)
    (covariant g (mem_range.1 hg)) (fun _ _ => leadShare_nonneg) leading
  --> all : SumLe (fun x => ∑ k ∈ range turn_total, noiseShare 0 x * (shapeWeight (Multiset.map (⇑(turnSite k)) (Multiset.map (fun x => x.1) x)) (Multiset.map (⇑(turnSite k)) (noiseSites x)) * termCost V x)) (∑ k ∈ range turn_total, c)
  simp only [← mul_sum, ← sum_mul, h.sum_shapeWeight, mul_left_comm _ (turn_total : ℝ)] at all
  --> all : SumLe (fun x => ↑turn_total * (noiseShare 0 x * termCost V x)) (∑ k ∈ range turn_total, c)
  exact fun S => by simpa [← mul_sum, h.group.1] using all S

end SymmetryFacts

end Jellium.Flow

end Flow.ShapeFacts

section Flow.HashFacts

/-! # The weight of a shape, from its certificate

Most pairs of a lead and a pattern of the push don't give the image that we want, so the certificate
must reject them quickly. Our hash is made of characters of the lattice. So it follows from one
number for each of the two patterns, and one for the distance between them. -/

open Numerics Finset Jellium.Crystal

namespace Jellium.Flow

variable {a b d g k l n v x y noisy : ℕ} {i j : Site lattice_dim}
  {S T : Multiset (Site lattice_dim)} {α β : Multiset ℕ}

/-- The labels that belong to a `ξ`. -/
noncomputable abbrev noisePart (m : Multiset ℕ) := m.filter (slot_mark ≤ · / 2)

/-- The two halves of the word add up the powers for some sites, and for their opposites. -/
def Hashes (g word : ℕ) (S : Multiset (Site lattice_dim)) : Prop := ∃ low high : ℕ,
  word = low + 2 ^ 32 * high ∧ low ≤ 2 ^ 20 * S.card ∧
    low = powerSum g S ∧ high = powerSum g (S.map (-·))

theorem Hashes.zero : Hashes g 0 0 := ⟨0, 0, by simp [powerSum]⟩

theorem Hashes.add (hS : Hashes g a S) (hT : Hashes g b T) : Hashes g (a + b) (S + T) := by
  obtain ⟨low, high, _, _, first⟩ := hS
  --> low high : ℕ;  left✝¹ : a = low + 2 ^ 32 * high;  left✝ : low ≤ 2 ^ 20 * S.card
  --> first : ↑low = powerSum g S ∧ ↑high = powerSum g (Multiset.map (fun x => -x) S)
  obtain ⟨low', high', _, _, second⟩ := hT
  --> low' high' : ℕ;  left✝¹ : b = low' + 2 ^ 32 * high';  left✝ : low' ≤ 2 ^ 20 * T.card
  --> second : ↑low' = powerSum g T ∧ ↑high' = powerSum g (Multiset.map (fun x => -x) T)
  exact ⟨low + low', high + high', by omega, by rw [Multiset.card_add]; /-> ⊢ low + low' ≤ 2 ^ 20 * (S.card + T.card) -/ omega,
    by simp [first, second, powerSum]⟩

/-- The lower half can't overflow if there are few sites. -/
theorem Hashes.read (h : Hashes g a S) (few : S.card < 32) :
    (a % 0x100000000 : ℕ) = powerSum g S ∧ (a / 0x100000000 : ℕ) = powerSum g (S.map (-·)) := by
  obtain ⟨low, high, _, _, eq⟩ := h
  --> low high : ℕ;  left✝¹ : a = low + 2 ^ 32 * high;  left✝ : low ≤ 2 ^ 20 * S.card
  --> eq : ↑low = powerSum g S ∧ ↑high = powerSum g (Multiset.map (fun x => -x) S)
  rwa [show a % _ = low by omega, show a / _ = high by omega]

/-- A dictionary that is placed at `n` sees the label `v` from the site `i`. -/
def Around (n : ℕ) (i : Site lattice_dim) (v : ℕ) : Prop := Near 1 (siteOf v - i) ∧
  (if v / 2 - n = 1 then site_origin else (v / 2 - n) % site_count) = siteNumber (siteOf v - i)

/-- The certificate finds that a shape has the weight `w`. -/
def CountsTies (noisy n x y : ℕ) (w : ℝ) : Prop :=
  letI rivals := noise_rivals (noise_hash 0 noisy n y) noisy n y 1 (turn_total - 1)
  rivals ≠ 0 ∧ w = turn_total / whole_ties (whole_hash 0 noisy n x y) noisy n x y 1 rivals

/-- It first lists the images whose `ξ` tie, and then compares only those. -/
theorem countsTies_leadShare {H : ℕ → ℕ ×ₗ ℕ} (few : turn_total ≤ 16)
    (hash : ∀ g < turn_total, H g = toLex (noise_hash g noisy n y, whole_hash g noisy n x y))
    (ne : leadShare turn_total (H 0) H ≠ 0) :
    CountsTies noisy n x y (leadShare turn_total (H 0) H) := by
  obtain ⟨leads, ne⟩ := ite_ne_right_iff.1 ne
  --> leads : ∀ g < turn_total, H g ≤ H 0;  ne : ↑turn_total / ↑(#({g ∈ range turn_total | H g = H 0})) ≠ 0
  obtain ⟨last, total⟩ :=
    Nat.exists_eq_add_one_of_ne_zero (Nat.cast_ne_zero.1 (left_ne_zero_of_mul ne))
  --> last : ℕ;  total : turn_total = last + 1
  have all (g) (lt : g < turn_total) (rivals) (pos : rivals ≠ 0) :
      letI found := noise_rivals (noise_hash 0 noisy n y) noisy n y rivals g
      letI count := whole_ties (whole_hash 0 noisy n x y) noisy n x y
      found ≠ 0 ∧
        count 1 found = count (∑ k ∈ range (g + 1), if H k = H 0 then 1 else 0) rivals := by
    induction g generalizing rivals with rw [noise_rivals, sum_range_succ]
    --> lt : 0 < turn_total  ⊢ (long)
    | zero => simpa
    | succ g ih => ?_
    --> ih : g < turn_total → ∀ (rivals : ℕ), rivals ≠ 0 → noise_rivals (noise_hash 0 noisy n y) noisy n y rivals g ≠ 0 ∧ whole_ties (whole_hash 0 noisy n x y) noisy n x y 1 (noise_rivals (noise_hash 0 noisy n y) noisy n y rivals g) = whole_ties (whole_hash 0 noisy n x y) noisy n x y (∑ k ∈ range (g + 1), if H k = H 0 then 1 else 0) rivals
    --> lt : g + 1 < turn_total  ⊢ (long)
    have le := leads _ lt
    --> le : H (g + 1) ≤ H 0  ⊢ (long)
    have tie := Iff.of_eq (congrArg₂ Eq (hash _ lt) (hash 0 lt.pos))
    --> tie : H (g + 1) = H 0 ↔ toLex (noise_hash (g + 1) noisy n y, whole_hash (g + 1) noisy n x y) = toLex (noise_hash 0 noisy n y, whole_hash 0 noisy n x y)
    --> ⊢ (long)
    simp only [hash _ lt, hash 0 lt.pos, Prod.Lex.toLex_le_toLex] at le
    --> le : noise_hash (g + 1) noisy n y < noise_hash 0 noisy n y ∨ noise_hash (g + 1) noisy n y = noise_hash 0 noisy n y ∧ whole_hash (g + 1) noisy n x y ≤ whole_hash 0 noisy n x y
    --> ⊢ (long)
    simp only [tie, toLex_inj, Prod.mk.injEq, g.add_one_ne_zero, ite_false, Nat.add_sub_cancel]
    rw [ite_eq_right (by omega)]
    refine (ih (by omega) _ (by split_ifs <;> omega)).imp_right (·.trans ?_)
    --> x✝ : whole_ties (whole_hash 0 noisy n x y) noisy n x y 1 (noise_rivals (noise_hash 0 noisy n y) noisy n y (if noise_hash (g + 1) noisy n y = noise_hash 0 noisy n y then 16 * rivals + (g + 1) else rivals) g) = whole_ties (whole_hash 0 noisy n x y) noisy n x y (∑ k ∈ range (g + 1), if H k = H 0 then 1 else 0) (if noise_hash (g + 1) noisy n y = noise_hash 0 noisy n y then 16 * rivals + (g + 1) else rivals)
    --> ⊢ whole_ties (whole_hash 0 noisy n x y) noisy n x y … (if noise_hash (g + 1) noisy n y = noise_hash 0 noisy n y then 16 * rivals + (g + 1) else rivals) = whole_ties (whole_hash 0 noisy n x y) noisy n x y ((∑ x ∈ range (g + 1), if H x = H 0 then 1 else 0) + if noise_hash (g + 1) noisy n y = noise_hash 0 noisy n y ∧ whole_hash (g + 1) noisy n x y = whole_hash 0 noisy n x y then 1 else 0) rivals
    by_cases same : noise_hash (g + 1) noisy n y = noise_hash 0 noisy n y <;>
      simp only [same, reduceIte, true_and, false_and, add_zero]
    --> same : noise_hash (g + 1) noisy n y = noise_hash 0 noisy n y
    --> ⊢ whole_ties (whole_hash 0 noisy n x y) noisy n x y … (16 * rivals + (g + 1)) = whole_ties (whole_hash 0 noisy n x y) noisy n x y ((∑ k ∈ range (g + 1), if H k = H 0 then 1 else 0) + if … then 1 else 0) rivals
    rw [whole_ties, show (16 * rivals + (g + 1)) % 16 = g + 1 by omega,
      show (16 * rivals + (g + 1)) / 16 = rivals by omega]
    split_ifs <;> first | omega | rfl
  rw [CountsTies, leadShare, ite_eq_left leads, card_filter, total, Nat.add_sub_cancel]
  --> ⊢ noise_rivals (noise_hash 0 noisy n y) noisy n y 1 last ≠ 0 ∧ ↑(last + 1) / ↑(∑ i ∈ range (last + 1), if H i = H 0 then 1 else 0) = ↑(last + 1) / ↑(whole_ties (whole_hash 0 noisy n x y) noisy n x y 1 (noise_rivals (noise_hash 0 noisy n y) noisy n y 1 last))
  exact (all last (by omega) 1 one_ne_zero).imp_right fun eq => by rw [eq, whole_ties]; /-> eq : whole_ties (whole_hash 0 noisy n x y) noisy n x y 1 (noise_rivals (noise_hash 0 noisy n y) noisy n y 1 last) = whole_ties (whole_hash 0 noisy n x y) noisy n x y (∑ k ∈ range (last + 1), if H k = H 0 then 1 else 0) 1  ⊢ (long) -/ rfl

theorem site_power_eq : site_power n < 2 ^ 20 ∧ site_power n = hashPower n := by
  rw [hashPower_natCast]
  --> ⊢ site_power n < 2 ^ 20 ∧ ↑(site_power n) = 654321 ^ n
  induction n with rw [site_power]
  --> ⊢ (if 0 = 0 then 1 else 654321 * site_power (0 - 1) % 1048573) < 2 ^ 20 ∧ ↑(if 0 = 0 then 1 else 654321 * site_power (0 - 1) % 1048573) = 654321 ^ 0
  | zero => simp
  --> ih : site_power n < 2 ^ 20 ∧ ↑(site_power n) = 654321 ^ n
  --> ⊢ (if n + 1 = 0 then 1 else 654321 * site_power (n + 1 - 1) % 1048573) < 2 ^ 20 ∧ ↑(if n + 1 = 0 then 1 else 654321 * site_power (n + 1 - 1) % 1048573) = 654321 ^ (n + 1)
  | succ n ih => exact ⟨by split_ifs <;> omega, by simp [ih, pow_succ']⟩

namespace FlowFacts

variable (h : FlowFacts)
include h

theorem slot_eq (near : Near 3 (siteOf v)) :
    v / 2 = siteNumber (siteOf v) + if slot_mark ≤ v / 2 then slot_mark else site_origin := by
  obtain ⟨v, rfl⟩ := h.label_bijective.2 v
  --> v : Var lattice_dim;  near : Near 3 (siteOf (label v))
  --> ⊢ label v / 2 = siteNumber (siteOf (label v)) + if slot_mark ≤ label v / 2 then slot_mark else site_origin
  rw [h.siteOf_label] at near ⊢
  --> near : Near 3 v.1
  --> ⊢ label v / 2 = siteNumber v.1 + if slot_mark ≤ label v / 2 then slot_mark else site_origin
  simpa only [(h.label_slot (h.numbered near)).1] using (h.label_slot (h.numbered near)).2

theorem around_top (same : v / 2 = k / 2) (top : k / 2 - n = 1 ∨ k / 2 - n = slot_mark) :
    Around n (siteOf k) v := by
  rw [Around, siteOf, same, ← siteOf, sub_self, ← site_origin_eq]
  --> ⊢ Near 1 0 ∧ (if k / 2 - n = 1 then site_origin else (k / 2 - n) % site_count) = site_origin
  refine ⟨h.near_mono near_zero, ite_eq_left_iff.2 fun ne => ?_⟩
  --> ne : ¬k / 2 - n = 1  ⊢ (k / 2 - n) % site_count = site_origin
  rw [top.resolve_left ne, slot_mark, Nat.add_mod_left, site_origin_eq,
    Nat.mod_eq_of_lt IsNumbered.zero.lt]

theorem around_mem (hd : d < dict_total) (fits : Fits n i) (lt : dictFind d n α < dict_count d l)
    (mem : v ∈ α) (plain : d / 2 ≠ 1 := by omega) :
    Around n i v ∧ (site_count ≤ v / 2 - n ↔ slot_mark ≤ v / 2) ∧
      (slot_mark ≤ v / 2 → d / 4 = 1) := by
  obtain ⟨k, lt, ne, rfl, -⟩ := h.of_mem hd lt mem
  --> k : ℕ;  lt : k < dict_size d;  ne : k ≠ 0;  mem : dict_last d k + 2 * n ∈ α
  --> ⊢ Around n i (dict_last d k + 2 * n) ∧ (site_count ≤ (dict_last d k + 2 * n) / 2 - n ↔ slot_mark ≤ (dict_last d k + 2 * n) / 2) ∧ (slot_mark ≤ (dict_last d k + 2 * n) / 2 → d / 4 = 1)
  have close := ((h.nearby d hd k lt).resolve_left plain).resolve_left ne
  --> close : slot_near (if d / 4 = 1 then 2 else 1) (dict_last d k / 2) ≠ 0
  have some : dict_last d k / 2 ≠ 1 := by grind only [h.leads.1, slot_near]
  obtain ⟨u, eq, near, kind⟩ := h.exists_letter close (by split_ifs <;> simp)
  --> u : Var lattice_dim;  eq : dict_last d k = letter u;  near : Near 1 u.1
  --> kind : u.2.1 = true → (if d / 4 = 1 then 2 else 1) = 2
  have short := (h.numbered near).lt
  --> short : siteNumber u.1 < site_count
  rw [Around, show (dict_last d k + 2 * n) / 2 - n = dict_last d k / 2 by omega, ite_eq_right some,
    eq, ← h.label_add fits near, h.siteOf_label, (h.label_slot (h.numbered_add fits near)).1,
    h.letter_div.1, slotNumber]
  --> ⊢ (Near 1 ((i + u.1, u.2).1 - i) ∧ (siteNumber u.1 + if u.2.1 = true then site_count else 0) % site_count = siteNumber ((i + u.1, u.2).1 - i)) ∧ ((site_count ≤ siteNumber u.1 + if u.2.1 = true then site_count else 0) ↔ (i + u.1, u.2).2.1 = true) ∧ ((i + u.1, u.2).2.1 = true → d / 4 = 1)
  by_cases noise : u.2.1 <;> simp [noise, near, short, Nat.mod_eq_of_lt short] at kind ⊢
  --> noise : u.2.1 = true;  kind : d / 4 = 1  ⊢ d / 4 = 1
  exact kind

variable (hg : g < turn_total)
include hg

/-- The certificate's word for one site. -/
theorem hashes_site (near : Near 3 i) : Hashes g (site_hash g (siteNumber i)) {i} := by
  have num := h.numbered (h.near_turn hg near)
  --> num : IsNumbered ((turnSite g) i)
  refine ⟨_, _, rfl, site_power_eq.1.le, ?_⟩
  --> ⊢ ↑(site_power (turn_site g (siteNumber i) % site_count)) = powerSum g {i} ∧ ↑(site_power (2 * site_origin - turn_site g (siteNumber i) % site_count)) = powerSum g (Multiset.map (fun x => -x) {i})
  rw [h.turn_site_eq hg (h.norm_lt near), Nat.mod_eq_of_lt num.lt, two_mul, ← num.number_neg,
    Nat.add_sub_cancel]
  --> ⊢ ↑(site_power (siteNumber ((turnSite g) i))) = powerSum g {i} ∧ ↑(site_power (siteNumber (-(turnSite g) i))) = …
  simp only [site_power_eq, powerSum, Multiset.map_singleton, Multiset.sum_singleton,
    map_neg (turnSite g), boxHeight_eq num, boxHeight_eq num.neg, sub_add_cancel, and_self]

/-- Its word for the sites of a pattern, from the slot `least` on. -/
theorem hashes_pattern (hd : d < dict_total) (lt : dictFind d n α < dict_count d l)
    (around : ∀ v ∈ α, Around n i v) (least : ℕ) :
    Hashes g (pattern_hash g least d (dictFind d n α))
      ((α.filter (least ≤ · / 2 - n)).map (siteOf · - i)) := by
  have eq := h.spelt_find hd lt
  --> eq : dictSpelt d n (dictFind d n α) = α
  clear lt
  generalize dictFind d n α = k at eq
  --> k : ℕ;  eq : dictSpelt d n k = α  ⊢ Hashes g (pattern_hash g least d k) …
  subst eq
  --> around : ∀ v ∈ dictSpelt d n k, Around n i v
  --> ⊢ Hashes g (pattern_hash g least d k) (Multiset.map (fun x => siteOf x - i) (Multiset.filter (fun x => least ≤ x / 2 - n) (dictSpelt d n k)))
  unfold dictSpelt at *
  --> around : ∀ v ∈ spelt (dict_parent d) (dict_last d) (2 * n) k, Around n i v
  --> ⊢ Hashes g (pattern_hash g least d k) (Multiset.map (fun x => siteOf x - i) (Multiset.filter (fun x => least ≤ x / 2 - n) (spelt (dict_parent d) (dict_last d) (2 * n) k)))
  fun_induction spelt with rw [pattern_hash]
  --> root : k ≤ dict_parent d k;  around : ∀ v ∈ 0, Around n i v
  --> ⊢ Hashes g (if k ≤ dict_parent d k then 0 else pattern_hash g least d (dict_parent d k) + if dict_last d k / 2 < least then 0 else site_hash g (if dict_last d k / 2 = 1 then site_origin else dict_last d k / 2 % site_count)) (Multiset.map (fun x => siteOf x - i) (Multiset.filter (fun x => least ≤ x / 2 - n) 0))
  | case1 k root => simpa [root] using Hashes.zero
  | case2 k older ih => ?_
  --> older : ¬k ≤ dict_parent d k
  --> ih : (∀ v ∈ spelt (dict_parent d) (dict_last d) (2 * n) (dict_parent d k), Around n i v) → Hashes g (pattern_hash g least d (dict_parent d k)) (Multiset.map (fun x => siteOf x - i) (Multiset.filter (fun x => least ≤ x / 2 - n) (spelt (dict_parent d) (dict_last d) (2 * n) (dict_parent d k))))
  --> around : ∀ v ∈ (dict_last d k + 2 * n) ::ₘ spelt (dict_parent d) (dict_last d) (2 * n) (dict_parent d k), Around n i v
  --> ⊢ Hashes g (if k ≤ dict_parent d k then 0 else pattern_hash g least d (dict_parent d k) + if dict_last d k / 2 < least then 0 else site_hash g (if dict_last d k / 2 = 1 then site_origin else dict_last d k / 2 % site_count)) (Multiset.map (fun x => siteOf x - i) (Multiset.filter (fun x => least ≤ x / 2 - n) ((dict_last d k + 2 * n) ::ₘ spelt (dict_parent d) (dict_last d) (2 * n) (dict_parent d k))))
  rw [Multiset.forall_mem_cons, Around] at around
  --> around : (Near 1 (siteOf (dict_last d k + 2 * n) - i) ∧ (if (dict_last d k + 2 * n) / 2 - n = 1 then site_origin else ((dict_last d k + 2 * n) / 2 - n) % site_count) = siteNumber (siteOf (dict_last d k + 2 * n) - i)) ∧ ∀ x ∈ …, Around n i x
  rw [ite_eq_right older, Multiset.filter_cons, Multiset.map_add, add_comm]
  --> ⊢ Hashes g ((if dict_last d k / 2 < least then 0 else …) + pattern_hash g least d (dict_parent d k)) (Multiset.map (fun x => siteOf x - i) (if least ≤ (dict_last d k + 2 * n) / 2 - n then {dict_last d k + 2 * n} else 0) + Multiset.map (fun x => siteOf x - i) (Multiset.filter (fun x => least ≤ x / 2 - n) (spelt (dict_parent d) (dict_last d) (2 * n) (dict_parent d k))))
  refine .add ?_ (ih around.2)
  --> ⊢ Hashes g … (Multiset.map (fun x => siteOf x - i) …)
  rw [show (dict_last d k + 2 * n) / 2 - n = dict_last d k / 2 by omega] at around ⊢
  --> around : (… ∧ (if dict_last d k / 2 = 1 then site_origin else dict_last d k / 2 % site_count) = …) ∧ …
  --> ⊢ Hashes g … (Multiset.map (fun x => siteOf x - i) (if least ≤ dict_last d k / 2 then {dict_last d k + 2 * n} else 0))
  simp only [around.1.2, ← not_le, ite_not]
  --> ⊢ Hashes g (if least ≤ dict_last d k / 2 then site_hash g (siteNumber (siteOf (dict_last d k + 2 * n) - i)) else 0) …
  split_ifs
  --> h✝ : least ≤ dict_last d k / 2
  --> ⊢ Hashes g (site_hash g …) (Multiset.map (fun x => siteOf x - i) {dict_last d k + 2 * n})
  exacts [h.hashes_site hg (h.near_mono around.1.1), .zero]

/-- **The hash** of a lead whose top is at the site `i`, times a pattern of the push at `j`. -/
theorem shapeHash_eq (hx : dictFind 3 a α < dict_count 3 0) (hy : dictFind 5 b β < dict_count 5 0)
    (left : ∀ v ∈ α, Around a i v) (fits : Fits b j) (near : Near 3 (i - j)) (le : noisy ≤ 1)
    (noise : (noisePart α).map siteOf = .replicate noisy i) :
    letI n := siteNumber (i - j)
    shapeHash ((α + β).map siteOf) ((noisePart (α + β)).map siteOf) g =
      toLex (noise_hash g noisy n (dictFind 5 b β),
        whole_hash g noisy n (dictFind 3 a α) (dictFind 5 b β)) := by
  have right (v mem) := h.around_mem (v := v) (h.lt_total 5) fits hy mem
  --> right : ∀ v ∈ β, Around b j v ∧ (site_count ≤ v / 2 - b ↔ slot_mark ≤ v / 2) ∧ (slot_mark ≤ v / 2 → 5 / 4 = 1)
  have lead := h.hashes_pattern hg (h.lt_total 3) hx left 0
  --> lead : Hashes g (pattern_hash g 0 3 (dictFind 3 a α)) (Multiset.map (fun x => siteOf x - i) (Multiset.filter (fun x => 0 ≤ x / 2 - a) α))
  have push := h.hashes_pattern hg (h.lt_total 5) hy (right · · |>.1)
  --> push : ∀ (least : ℕ), Hashes g (pattern_hash g least 5 (dictFind 5 b β)) (Multiset.map (fun x => siteOf x - j) (Multiset.filter (fun x => least ≤ x / 2 - b) β))
  have top := h.hashes_site hg near
  --> top : Hashes g (site_hash g (siteNumber (i - j))) {i - j}
  have noises : Hashes g (push_noise g (dictFind 5 b β) + noisy * site_hash g (siteNumber (i - j)))
      (((noisePart (α + β)).map siteOf).map (· - j)) := by
    rw [noisePart, Multiset.filter_add, Multiset.map_add, Multiset.map_add, noise, add_comm,
      Multiset.map_map, ← Multiset.filter_congr (right · · |>.2.1)]
    --> ⊢ Hashes g (… + push_noise g (dictFind 5 b β)) (Multiset.map (fun x => x - j) (Multiset.replicate noisy i) + Multiset.map ((fun x => x - j) ∘ siteOf) (Multiset.filter (fun x1 => site_count ≤ x1 / 2 - b) β))
    exact .add (by interval_cases noisy <;> simp [top, Hashes.zero]) (push _)
  have few := And.intro ((h.node_eq (h.lt_total 3) hx).1 ▸ dict_degree_lt)
    ((h.node_eq (h.lt_total 5) hy).1 ▸ dict_degree_lt)
  --> few : α.card < 16 ∧ β.card < 16
  replace noises := noises.read <| by
    --> ⊢ (Multiset.map (fun x => x - j) (Multiset.map siteOf (noisePart (α + β)))).card < 32
    grw [Multiset.card_map, Multiset.card_map, noisePart, Multiset.filter_le, Multiset.card_add]
    --> ⊢ α.card + β.card < 32
    omega
  --> noises : ↑(… % 4294967296) = powerSum g … ∧ ↑((push_noise g (dictFind 5 b β) + noisy * site_hash g (siteNumber (i - j))) / 4294967296) = powerSum g (Multiset.map (fun x => -x) (Multiset.map (fun x => x - j) (Multiset.map siteOf (noisePart (α + β)))))
  rw [← shapeHash_moved (-j)]
  --> ⊢ shapeHash (Multiset.map (fun x => -j + x) (Multiset.map siteOf (α + β))) (Multiset.map (fun x => -j + x) …) g = …
  simp only [shapeHash, noise_hash, whole_hash,
    ← ZMod.val_natCast 1048573, Nat.cast_mul, Nat.cast_add,
    ZMod.natCast_zmod_val, neg_add_eq_sub, noises, push_hash, lead_hash, site_power_eq,
    top.read (by simp), lead.read (by simp; omega), (push 0).read (by simp; omega), ← mul_assoc]
  congr 4
  --> ⊢ hashPower ↑site_origin * powerSum g (Multiset.map (fun x => x - j) (Multiset.map siteOf (α + β))) = hashPower ↑site_origin * powerSum g (Multiset.map (fun x => siteOf x - j) (Multiset.filter (fun x => 0 ≤ x / 2 - b) β)) + powerSum g {i - j} * powerSum g (Multiset.map (fun x => siteOf x - i) (Multiset.filter (fun x => 0 ≤ x / 2 - a) α))
  simp [powerSum, mul_add, ← Multiset.sum_map_mul_left, ← hashPower_add, add_comm (α.map _).sum]
  --> ⊢ (Multiset.map (fun x => hashPower (↑site_origin + ((boxHeight site_box) ((turnSite g) (siteOf x)) - (boxHeight site_box) ((turnSite g) j) + ↑site_origin))) α).sum = (Multiset.map (fun x => hashPower ((boxHeight site_box) ((turnSite g) i) - (boxHeight site_box) ((turnSite g) j) + ↑site_origin + ((boxHeight site_box) ((turnSite g) (siteOf x)) - (boxHeight site_box) ((turnSite g) i) + ↑site_origin))) α).sum
  congr! 3
  --> a✝ : x✝ ∈ α
  --> ⊢ ↑site_origin + ((boxHeight site_box) ((turnSite g) (siteOf x✝)) - … + ↑site_origin) = … + ((boxHeight site_box) ((turnSite g) (siteOf x✝)) - … + ↑site_origin)
  ring

end FlowFacts

end Jellium.Flow

end Flow.HashFacts

section Flow.Mask

/-! # Splits and blocks as sums over masks

List the variables of a monomial in decreasing order. A *mask* has a bit for each, and so deals them
out to two *hands*. Many masks give the same split, but only one of them has a factorial that isn't
zero. The masks of a pattern also choose its axes, and so number the monomials of its block.

The first variable has the lowest bit. So the list `[8, 8, 4]` has the *ties* `0b001`, and here are
three of its masks.

| mask    | hand 1   | hand 0   | factorial | as axes, it gives |
|---------|----------|----------|-----------|-------------------|
| `0b001` | `[8]`    | `[8, 4]` | 1         | `[9, 8, 4]`       |
| `0b010` | `[8]`    | `[8, 4]` | 0         | `[8, 9, 4]`       |
| `0b011` | `[8, 8]` | `[4]`    | 2         | `[9, 9, 4]`       |
-/

open Numerics Finset

namespace Jellium.Flow

variable {M : Type*} [AddCommMonoid M] {c n v mask axes : ℕ} {l : List ℕ}

/-- The variables whose bits are `c`. -/
def hand (c : ℕ) : List ℕ → ℕ → List ℕ
  | [], _ => []
  | v :: l, mask => if mask % 2 = c then v :: hand c l (mask / 2) else hand c l (mask / 2)

/-- Adds each bit to its variable. -/
def withAxes : List ℕ → ℕ → List ℕ
  | [], _ => []
  | v :: l, axes => (v + axes % 2) :: withAxes l (axes / 2)

/-- The mask of the variables that equal the next. -/
def tiesOf : List ℕ → ℕ
  | [] => 0
  | v :: l => 2 * tiesOf l + if l.head? = v then 1 else 0

theorem tiesOf_div : tiesOf (v :: l) / 2 = tiesOf l := by grind [tiesOf]

theorem tiesOf_mod : tiesOf (v :: l) % 2 = if l.head? = v then 1 else 0 := by grind [tiesOf]

@[simp] theorem bit_div_two : (2 * n + 1) / 2 = n := by omega

theorem sum_masks (f : ℕ → M) :
    ∑ mask ∈ range (2 ^ (n + 1)), f mask = ∑ i ∈ range (2 ^ n), (f (2 * i + 1) + f (2 * i)) := by
  simp [pow_succ', sum_range_mul, sum_range_succ, add_comm]

/-! ## Sets of numbers -/

theorem mask_size_eq (mask : ℕ) : mask_size mask = mask_size (mask / 2) + mask % 2 := by
  grind [mask_size]

/-- A loop over the members of a set, if that is given as a mask. -/
theorem sum_mask_member (P : ℕ → Prop) [DecidablePred P] (f : ℕ → M)
    (eq : mask = ∑ i ∈ range n, if P i then 2 ^ i else 0) :
    ∑ k ∈ range (mask_size mask), f (mask_member mask k) =
      ∑ i ∈ range n, if P i then f i else 0 := by
  induction n generalizing P f mask with
  --> eq : mask = ∑ i ∈ range 0, if P i then 2 ^ i else 0
  --> ⊢ ∑ k ∈ range (mask_size mask), f (mask_member mask k) = ∑ i ∈ range 0, if P i then f i else 0
  | zero => rw [eq, mask_size]; /-> ⊢ ∑ k ∈ range (if (∑ i ∈ range 0, if P i then 2 ^ i else 0) = 0 then 0 else mask_size ((∑ i ∈ range 0, if P i then 2 ^ i else 0) / 2) + (∑ i ∈ range 0, if P i then 2 ^ i else 0) % 2), f (mask_member (∑ i ∈ range 0, if P i then 2 ^ i else 0) k) = … -/ simp
  | succ n ih =>
    --> ih : ∀ {mask : ℕ} (P : ℕ → Prop) [inst : DecidablePred P] (f : ℕ → M), (mask = ∑ i ∈ range n, if P i then 2 ^ i else 0) → ∑ k ∈ range (mask_size mask), f (mask_member mask k) = ∑ i ∈ range n, if P i then f i else 0
    --> eq : mask = ∑ i ∈ range (n + 1), if P i then 2 ^ i else 0
    --> ⊢ ∑ k ∈ range (mask_size mask), f (mask_member mask k) = ∑ i ∈ range (n + 1), if P i then f i else 0
    simp only [sum_range_succ', pow_succ', ← mul_ite_zero, ← mul_sum, pow_zero] at eq
    --> eq : mask = (2 * ∑ i ∈ range n, if P (i + 1) then 2 ^ i else 0) + if P 0 then 1 else 0
    have member (k) (mem : k ∈ range (mask_size (mask / 2))) :
        mask_member mask (k + mask % 2) = mask_member (mask / 2) k + 1 := by
      rw [mask_member]
      --> ⊢ (if mask = 0 ∨ k + mask % 2 < mask % 2 then 0 else mask_member (mask / 2) (k + mask % 2 - mask % 2) + 1) = mask_member (mask / 2) k + 1
      grind [mask_size]
    rw [sum_range_succ', ← ih (mask := mask / 2) (P <| · + 1) (f <| · + 1) (by grind only),
      mask_size_eq, ← sum_congr rfl fun k mem => congrArg f (member k mem)]
    --> ⊢ ∑ k ∈ range (mask_size (mask / 2) + mask % 2), f (mask_member mask k) = ∑ k ∈ range (mask_size (mask / 2)), f (mask_member mask (k + mask % 2)) + if P 0 then f 0 else 0
    split_ifs at eq ⊢
    --> h✝ : P 0;  eq : mask = (2 * ∑ i ∈ range n, if P (i + 1) then 2 ^ i else 0) + 1
    --> ⊢ ∑ k ∈ range (mask_size (mask / 2) + mask % 2), f (mask_member mask k) = ∑ k ∈ range (mask_size (mask / 2)), f (mask_member mask (k + mask % 2)) + f 0
    · rw [show mask % 2 = 1 by omega, sum_range_succ', mask_member, ite_eq_left (by omega)]
    --> h✝ : ¬P 0;  eq : mask = (2 * ∑ i ∈ range n, if P (i + 1) then 2 ^ i else 0) + 0
    --> ⊢ ∑ k ∈ range (mask_size (mask / 2) + mask % 2), f (mask_member mask k) = ∑ k ∈ range (mask_size (mask / 2)), f (mask_member mask (k + mask % 2)) + 0
    · simp [show mask % 2 = 0 by omega]

/-- A loop over several lists, one after another. An empty one may start anywhere. -/
theorem sum_lists {start size : ℕ → ℕ} (eq : ∀ w, size w ≠ 0 → start w = ∑ u ∈ range w, size u)
    (entry : ℕ → ℕ → ℕ) (f : ℕ → M) :
    ∑ k ∈ range (∑ w ∈ range n, size w),
      f (∑ w ∈ range n, if start w ≤ k ∧ k < start w + size w then entry w (k - start w) else 0) =
    ∑ w ∈ range n, ∑ k ∈ range (size w), f (entry w k) := by
  induction n with
  --> ⊢ ∑ k ∈ range (∑ w ∈ range 0, size w), f (∑ w ∈ range 0, …) = ∑ w ∈ range 0, ∑ k ∈ range (size w), f (entry w k)
  | zero => rfl
  | succ n ih =>
    --> ih : ∑ k ∈ range (∑ w ∈ range n, size w), f (∑ w ∈ range n, if start w ≤ k ∧ k < start w + size w then entry w (k - start w) else 0) = ∑ w ∈ range n, ∑ k ∈ range (size w), f (entry w k)
    --> ⊢ ∑ k ∈ range (∑ w ∈ range (n + 1), size w), f (∑ w ∈ range (n + 1), …) = ∑ w ∈ range (n + 1), ∑ k ∈ range (size w), f (entry w k)
    have early {w} (lt : w ∈ range n) : ∑ u ∈ range w, size u + size w ≤ ∑ u ∈ range n, size u :=
      sum_range_succ size w ▸ sum_mono_set size (range_mono (mem_range.1 lt))
    simp only [sum_range_succ, ← ih, sum_range_add _ _ (size n)]
    refine congrArg₂ _ (sum_congr rfl (by grind)) (sum_congr rfl fun k mem => ?_)
    --> k : ℕ;  mem : k ∈ range (size n)
    --> ⊢ f ((∑ w ∈ range n, if start w ≤ ∑ w ∈ range n, size w + k ∧ ∑ w ∈ range n, size w + k < start w + size w then entry w (∑ w ∈ range n, size w + k - start w) else 0) + if start n ≤ ∑ w ∈ range n, size w + k ∧ ∑ w ∈ range n, size w + k < start n + size n then entry n (∑ w ∈ range n, size w + k - start n) else 0) = f (entry n k)
    rw [sum_eq_zero fun w lt => ite_eq_right (by grind only [early lt])]
    --> ⊢ f (0 + …) = f (entry n k)
    grind

/-! ## Hands -/

theorem sup_coe_cons (sorted : (v :: l).Pairwise (· ≥ ·)) : Multiset.sup (v :: l) = v :=
  (Multiset.sup_le.2 fun _ mem => sorted.rel_head mem).antisymm (Multiset.le_sup (by simp))

theorem hand_sublist : (hand c l mask).Sublist l := by fun_induction hand <;> simp [*]

/-- Leibniz's rule has a term for each mask. -/
theorem leibniz_eq_sum (g : Multiset ℕ → Multiset ℕ → ℝ) :
    leibniz g l = ∑ mask ∈ range (2 ^ l.length), g (hand 1 l mask) (hand 0 l mask) := by
  induction l generalizing g with
  --> ⊢ leibniz g ↑[] = ∑ mask ∈ range (2 ^ [].length), g ↑(hand 1 [] mask) ↑(hand 0 [] mask)
  | nil => simp [hand]
  | cons v l ih =>
    --> v : ℕ
    --> ih : ∀ (g : Multiset ℕ → Multiset ℕ → ℝ), leibniz g ↑l = ∑ mask ∈ range (2 ^ l.length), g ↑(hand 1 l mask) ↑(hand 0 l mask)
    --> ⊢ leibniz g ↑(v :: l) = ∑ mask ∈ range (2 ^ (v :: l).length), g ↑(hand 1 (v :: l) mask) ↑(hand 0 (v :: l) mask)
    rw [← Multiset.cons_coe, leibniz_cons, ih, ih]
    --> ⊢ ∑ mask ∈ range (2 ^ l.length), g (v ::ₘ ↑(hand 1 l mask)) ↑(hand 0 l mask) + ∑ mask ∈ range (2 ^ l.length), g (↑(hand 1 l mask)) (v ::ₘ ↑(hand 0 l mask)) = …
    simp [sum_masks, hand, sum_add_distrib]

/-- The ties tell us how many more copies of the first variable are in a hand. -/
theorem mask_copies_eq (sorted : (v :: l).Pairwise (· ≥ ·)) :
    mask_copies c (tiesOf (v :: l)) mask = (hand c l (mask / 2)).count v := by
  induction l generalizing mask with rw [mask_copies, tiesOf_div, tiesOf_mod]
  --> sorted : List.Pairwise (fun x1 x2 => x1 ≥ x2) [v]
  --> ⊢ (if (if [].head? = some v then 1 else 0) = 0 then 0 else mask_copies c (tiesOf []) (mask / 2) + if mask / 2 % 2 = c then 1 else 0) = List.count v (hand c [] (mask / 2))
  | nil => simp [hand]
  | cons w l ih =>
    --> w : ℕ
    --> ih : ∀ {mask : ℕ}, List.Pairwise (fun x1 x2 => x1 ≥ x2) (v :: l) → mask_copies c (tiesOf (v :: l)) mask = List.count v (hand c l (mask / 2))
    --> sorted : List.Pairwise (fun x1 x2 => x1 ≥ x2) (v :: w :: l)
    --> ⊢ (if (if (w :: l).head? = some v then 1 else 0) = 0 then 0 else mask_copies c (tiesOf (w :: l)) (mask / 2) + if mask / 2 % 2 = c then 1 else 0) = List.count v (hand c (w :: l) (mask / 2))
    obtain rfl | ne := eq_or_ne w v
    --> ih : ∀ {mask : ℕ}, List.Pairwise (fun x1 x2 => x1 ≥ x2) (w :: l) → mask_copies c (tiesOf (w :: l)) mask = List.count w (hand c l (mask / 2))
    --> sorted : List.Pairwise (fun x1 x2 => x1 ≥ x2) (w :: w :: l)
    --> ⊢ (if (if (w :: l).head? = some w then 1 else 0) = 0 then 0 else …) = List.count w (hand c (w :: l) (mask / 2))
    · grind [hand]
    --> ne : w ≠ v
    rw [List.count_eq_zero.2 fun mem => ne <| le_antisymm
      (List.rel_of_pairwise_cons sorted (by simp)) (sorted.of_cons.rel_head (hand_sublist.mem mem))]
    --> ⊢ (if (if (w :: l).head? = some v then 1 else 0) = 0 then 0 else mask_copies c (tiesOf (w :: l)) (mask / 2) + if mask / 2 % 2 = c then 1 else 0) = 0
    simp [ne]

theorem mask_factorial_zero : mask_factorial 0 mask = 1 := by rw [mask_factorial]; /-> ⊢ (if 0 = 0 then 1 else mask_longer 0 mask (mask_factorial (0 / 2) (mask / 2))) = 1 -/ rfl

/-- A mask counts only if the first copies of each variable go to hand 1. -/
theorem mask_factorial_cons (sorted : (v :: l).Pairwise (· ≥ ·)) :
    mask_factorial (tiesOf (v :: l)) mask = if mask % 2 = 0 ∧ v ∈ hand 1 l (mask / 2) then 0
      else ((hand (mask % 2) l (mask / 2)).count v + 1) * mask_factorial (tiesOf l) (mask / 2) := by
  simp only [← List.count_pos_iff, ← mask_copies_eq sorted, pos_iff_ne_zero]
  --> ⊢ … = if mask % 2 = 0 ∧ mask_copies 1 (tiesOf (v :: l)) mask ≠ 0 then 0 else (mask_copies (mask % 2) (tiesOf (v :: l)) mask + 1) * …
  rw [mask_factorial, mask_longer, ← tiesOf_div (v := v) (l := l)]
  --> ⊢ (if tiesOf (v :: l) = 0 then 1 else if mask_factorial (tiesOf (v :: l) / 2) (mask / 2) = 0 ∨ … then 0 else … * mask_factorial (tiesOf (v :: l) / 2) (mask / 2)) = if mask % 2 = 0 ∧ mask_copies 1 (tiesOf (v :: l)) mask ≠ 0 then 0 else (mask_copies (mask % 2) (tiesOf (v :: l)) mask + 1) * mask_factorial (tiesOf (v :: l) / 2) (mask / 2)
  by_cases zero : tiesOf (v :: l) = 0
  --> zero : tiesOf (v :: l) = 0
  · unfold mask_copies
    simp [zero, mask_factorial_zero]
  --> zero : ¬tiesOf (v :: l) = 0
  · grind only

/-- **Leibniz's rule**, with each split once. -/
theorem lineWeight_mul_leibniz_eq (sorted : l.Pairwise (· ≥ ·)) (g : Multiset ℕ → Multiset ℕ → ℝ) :
    lineWeight (l : Multiset ℕ) * leibniz g l = ∑ mask ∈ range (2 ^ l.length),
      g (hand 1 l mask) (hand 0 l mask) / mask_factorial (tiesOf l) mask := by
  rw [lineWeight_mul_leibniz]
  --> ⊢ ∑ s ∈ splits ↑l, lineWeight s.1 * lineWeight s.2 * g s.1 s.2 = …
  induction l generalizing g with
  --> sorted : List.Pairwise (fun x1 x2 => x1 ≥ x2) []
  --> ⊢ ∑ s ∈ splits ↑[], … = ∑ mask ∈ range (2 ^ [].length), g ↑(hand 1 [] mask) ↑(hand 0 [] mask) / ↑(mask_factorial (tiesOf []) mask)
  | nil => simp [splits, hand, tiesOf, mask_factorial_zero]
  | cons v l ih =>
    --> v : ℕ
    --> ih : List.Pairwise (fun x1 x2 => x1 ≥ x2) l → ∀ (g : Multiset ℕ → Multiset ℕ → ℝ), ∑ s ∈ splits ↑l, lineWeight s.1 * lineWeight s.2 * g s.1 s.2 = ∑ mask ∈ range (2 ^ l.length), g ↑(hand 1 l mask) ↑(hand 0 l mask) / ↑(mask_factorial (tiesOf l) mask)
    --> sorted : List.Pairwise (fun x1 x2 => x1 ≥ x2) (v :: l)
    --> ⊢ ∑ s ∈ splits ↑(v :: l), … = ∑ mask ∈ range (2 ^ (v :: l).length), g ↑(hand 1 (v :: l) mask) ↑(hand 0 (v :: l) mask) / ↑(mask_factorial (tiesOf (v :: l)) mask)
    rw [← dealt_start (g := fun α β => lineWeight α * lineWeight β * g α β), ← Multiset.cons_coe,
      dealt_cons, ite_eq_right (by simp), dealt, dealt, ← sum_add_distrib, List.length_cons,
      sum_masks]
    convert ih sorted.of_cons fun α β => g (v ::ₘ α) β / (α.count v + 1) +
      if v ∈ α then 0 else g α (v ::ₘ β) / (β.count v + 1) using 2 with s _ mask
    --> s : Multiset ℕ × Multiset ℕ;  a✝ : s ∈ splits ↑l
    --> ⊢ ((if ∀ v ∈ s.1, v ∉ 0 then lineWeight (v ::ₘ 0 + s.1) * lineWeight (0 + s.2) * g (v ::ₘ 0 + s.1) (0 + s.2) else 0) + if ∀ v_1 ∈ s.1, v_1 ∉ v ::ₘ 0 then lineWeight (0 + s.1) * lineWeight (v ::ₘ 0 + s.2) * g (0 + s.1) (v ::ₘ 0 + s.2) else 0) = lineWeight s.1 * lineWeight s.2 * (g (v ::ₘ s.1) s.2 / (↑(Multiset.count v s.1) + 1) + if v ∈ s.1 then 0 else g s.1 (v ::ₘ s.2) / (↑(Multiset.count v s.2) + 1))
    · by_cases mem : v ∈ s.1 <;> simp [lineWeight_cons, mem, imp_not_comm] <;> ring
    --> mask : ℕ;  a✝ : mask ∈ range (2 ^ l.length)  ⊢ (long)
    · simp [mask_factorial_cons sorted, hand, add_div, ite_div, div_ite, div_div]

/-! ## Axes -/

@[simp] theorem withAxes_zero : withAxes l 0 = l := by induction l <;> simp [withAxes, *]

@[simp] theorem length_withAxes : (withAxes l axes).length = l.length := by
  fun_induction withAxes <;> simp [*]

theorem coe_withAxes : (withAxes l axes : Multiset ℕ) =
    Multiset.map (· + 1) (hand 1 l axes) + (hand 0 l axes : Multiset ℕ) := by
  induction l generalizing axes with
  --> ⊢ ↑(withAxes [] axes) = Multiset.map (fun x => x + 1) ↑(hand 1 [] axes) + ↑(hand 0 [] axes)
  | nil => rfl
  | cons v l ih =>
    --> v : ℕ
    --> ih : ∀ {axes : ℕ}, ↑(withAxes l axes) = Multiset.map (fun x => x + 1) ↑(hand 1 l axes) + ↑(hand 0 l axes)
    --> ⊢ ↑(withAxes (v :: l) axes) = Multiset.map (fun x => x + 1) ↑(hand 1 (v :: l) axes) + ↑(hand 0 (v :: l) axes)
    obtain bit | bit := axes.mod_two_eq_zero_or_one <;>
      simp only [withAxes, hand, bit, ← Multiset.cons_coe, ih, reduceIte, Nat.reduceEqDiff,
        add_zero, Multiset.add_cons, Multiset.map_cons, Multiset.cons_add]

theorem mask_axes_zero : mask_axes c mask 0 = 0 := by rw [mask_axes]; /-> ⊢ (if mask % 2 = c then (2 * if 0 = 0 then 0 else mask_axes c (mask / 2) (0 / 2)) + 0 % 2 else if 0 = 0 then 0 else mask_axes c (mask / 2) (0 / 2)) = 0 -/ simp

/-- Each hand takes the axes of its own variables. -/
theorem hand_withAxes (lt : axes < 2 ^ l.length) :
    hand c (withAxes l axes) mask = withAxes (hand c l mask) (mask_axes c mask axes) ∧
      mask_axes c mask axes < 2 ^ (hand c l mask).length := by
  induction l generalizing mask axes with
  --> lt : axes < 2 ^ [].length
  --> ⊢ hand c (withAxes [] axes) mask = withAxes (hand c [] mask) (mask_axes c mask axes) ∧ mask_axes c mask axes < 2 ^ (hand c [] mask).length
  | nil => simp_all [hand, mask_axes_zero]
  | cons v l ih =>
    --> v : ℕ
    --> ih : ∀ {mask axes : ℕ}, axes < 2 ^ l.length → hand c (withAxes l axes) mask = withAxes (hand c l mask) (mask_axes c mask axes) ∧ mask_axes c mask axes < 2 ^ (hand c l mask).length
    --> lt : axes < 2 ^ (v :: l).length
    --> ⊢ hand c (withAxes (v :: l) axes) mask = withAxes (hand c (v :: l) mask) (mask_axes c mask axes) ∧ mask_axes c mask axes < 2 ^ (hand c (v :: l) mask).length
    specialize @ih (mask / 2) (axes / 2) (by grind)
    --> ih : hand c (withAxes l (axes / 2)) (mask / 2) = withAxes (hand c l (mask / 2)) (mask_axes c (mask / 2) (axes / 2)) ∧ mask_axes c (mask / 2) (axes / 2) < 2 ^ (hand c l (mask / 2)).length
    rw [mask_axes, ite_eq_right_iff (p := axes = 0) |>.2 (by simp +contextual [mask_axes_zero])]
    --> ⊢ … = withAxes (hand c (v :: l) mask) (if mask % 2 = c then 2 * mask_axes c (mask / 2) (axes / 2) + axes % 2 else mask_axes c (mask / 2) (axes / 2)) ∧ (if mask % 2 = c then 2 * mask_axes c (mask / 2) (axes / 2) + axes % 2 else mask_axes c (mask / 2) (axes / 2)) < 2 ^ (hand c (v :: l) mask).length
    by_cases bit : mask % 2 = c <;> simp [hand, withAxes, bit, ih, Nat.mul_add_div]
    --> bit : mask % 2 = c
    --> ⊢ 2 * mask_axes c (mask / 2) (axes / 2) + axes % 2 < 2 ^ ((hand c l (mask / 2)).length + 1)
    omega

/-- Every monomial in the block comes from a mask. -/
theorem exists_withAxes {μ : Multiset ℕ} (eq : μ.map pairs.slot = l) :
    ∃ axes < 2 ^ l.length, μ = withAxes l axes := by
  induction l generalizing μ with
  --> eq : Multiset.map pairs.slot μ = ↑[]  ⊢ ∃ axes < 2 ^ [].length, μ = ↑(withAxes [] axes)
  | nil => simpa [withAxes] using eq
  | cons s l ih =>
    --> s : ℕ
    --> ih : ∀ {μ : Multiset ℕ}, Multiset.map pairs.slot μ = ↑l → ∃ axes < 2 ^ l.length, μ = ↑(withAxes l axes)
    --> eq : Multiset.map pairs.slot μ = ↑(s :: l)
    --> ⊢ ∃ axes < 2 ^ (s :: l).length, μ = ↑(withAxes (s :: l) axes)
    obtain ⟨v, mem, rfl, rest⟩ := (Multiset.map_eq_cons _ μ l s).2 eq
    --> v : ℕ;  mem : v ∈ μ;  rest : Multiset.map pairs.slot (μ.erase v) = ↑l
    --> eq : Multiset.map pairs.slot μ = ↑(pairs.slot v :: l)
    --> ⊢ ∃ axes < 2 ^ (pairs.slot v :: l).length, μ = ↑(withAxes (pairs.slot v :: l) axes)
    obtain ⟨axes, lt, rest⟩ := ih rest
    --> axes : ℕ;  lt : axes < 2 ^ l.length;  rest : μ.erase v = ↑(withAxes l axes)
    refine ⟨2 * axes + v % 2, by grind, ?_⟩
    --> ⊢ μ = ↑(withAxes (pairs.slot v :: l) (2 * axes + v % 2))
    rw [← Multiset.cons_erase mem, rest]
    --> ⊢ v ::ₘ ↑(withAxes l axes) = ↑(withAxes (pairs.slot v :: l) (2 * axes + v % 2))
    simp [withAxes, Nat.mul_add_div, Nat.div_add_mod]

/-- A pattern, in decreasing order. -/
structure IsPattern (l : List ℕ) : Prop where
  sorted : l.Pairwise (· ≥ ·)
  even : ∀ v ∈ l, v % 2 = 0

namespace IsPattern

theorem sublist {k : List ℕ} (h : IsPattern l) (sub : k.Sublist l) : IsPattern k :=
  ⟨h.sorted.sublist sub, fun v mem => h.even v (sub.mem mem)⟩

theorem tail (h : IsPattern (v :: l)) : IsPattern l := h.sublist (by simp)

variable (h : IsPattern l)
include h

theorem map_slot : Multiset.map pairs.slot (withAxes l axes) = l := by
  refine congrArg Multiset.ofList ?_
  --> ⊢ List.map pairs.slot (withAxes l axes) = l
  replace h := h.even
  --> h : ∀ v ∈ l, v % 2 = 0
  fun_induction withAxes <;> simp_all
  --> ih1✝ : List.map pairs.slot (withAxes l✝ (mask✝ / 2)) = l✝;  h : v✝ % 2 = 0 ∧ ∀ a ∈ l✝, a % 2 = 0
  --> ⊢ 2 * ((v✝ + mask✝ % 2) / 2) = v✝
  omega

/-- Two equal slots stay tied if they get the same axis. -/
theorem tiesOf_withAxes : tiesOf (withAxes l axes) = mask_ties (tiesOf l) axes := by
  have zero (axes) : mask_ties 0 axes = 0 := by rw [mask_ties]; /-> ⊢ (if 0 = 0 then 0 else 2 * mask_ties (0 / 2) (axes / 2) + if axes % 2 = axes / 2 % 2 then 0 % 2 else 0) = 0 -/ rfl
  induction l generalizing axes with
  --> h : IsPattern []  ⊢ tiesOf (withAxes [] axes) = mask_ties (tiesOf []) axes
  | nil => exact (zero _).symm
  | cons v l ih =>
    --> v : ℕ;  ih : ∀ {axes : ℕ}, IsPattern l → tiesOf (withAxes l axes) = mask_ties (tiesOf l) axes
    --> h : IsPattern (v :: l)  ⊢ tiesOf (withAxes (v :: l) axes) = mask_ties (tiesOf (v :: l)) axes
    rw [mask_ties, ite_eq_right_iff.2 (by simp +contextual [zero]), tiesOf_div, tiesOf_mod,
      withAxes, tiesOf, ih h.tail, add_right_inj]
    --> ⊢ (if (withAxes l (axes / 2)).head? = some (v + axes % 2) then 1 else 0) = if axes % 2 = axes / 2 % 2 then if l.head? = some v then 1 else 0 else 0
    have even := h.even
    --> even : ∀ v_1 ∈ v :: l, v_1 % 2 = 0
    cases l <;> simp [withAxes] at even ⊢
    --> ih : ∀ {axes : ℕ}, IsPattern (head✝ :: tail✝) → tiesOf (withAxes (head✝ :: tail✝) axes) = mask_ties (tiesOf (head✝ :: tail✝)) axes
    --> h : IsPattern (v :: head✝ :: tail✝);  even : v % 2 = 0 ∧ head✝ % 2 = 0 ∧ ∀ a ∈ tail✝, a % 2 = 0
    --> ⊢ (if head✝ + axes / 2 % 2 = v + axes % 2 then 1 else 0) = if axes % 2 = axes / 2 % 2 then if head✝ = v then 1 else 0 else 0
    grind only

/-- A mask that counts gives the variables in decreasing order, and knows their factorial. -/
theorem of_factorial (ne : mask_factorial (tiesOf l) axes ≠ 0) :
    (withAxes l axes).Pairwise (· ≥ ·) ∧
      lineWeight (withAxes l axes : Multiset ℕ) = (mask_factorial (tiesOf l) axes : ℝ)⁻¹ := by
  induction l generalizing axes with
  --> h : IsPattern [];  ne : mask_factorial (tiesOf []) axes ≠ 0
  --> ⊢ List.Pairwise (fun x1 x2 => x1 ≥ x2) (withAxes [] axes) ∧ lineWeight ↑(withAxes [] axes) = (↑(mask_factorial (tiesOf []) axes))⁻¹
  | nil => simp [withAxes, tiesOf, mask_factorial_zero]
  | cons v l ih =>
    --> v : ℕ
    --> ih : ∀ {axes : ℕ}, IsPattern l → mask_factorial (tiesOf l) axes ≠ 0 → List.Pairwise (fun x1 x2 => x1 ≥ x2) (withAxes l axes) ∧ lineWeight ↑(withAxes l axes) = (↑(mask_factorial (tiesOf l) axes))⁻¹
    --> h : IsPattern (v :: l);  ne : mask_factorial (tiesOf (v :: l)) axes ≠ 0
    --> ⊢ List.Pairwise (fun x1 x2 => x1 ≥ x2) (withAxes (v :: l) axes) ∧ lineWeight ↑(withAxes (v :: l) axes) = (↑(mask_factorial (tiesOf (v :: l)) axes))⁻¹
    have count (w rest) :
        (withAxes l rest).count w = (hand (w % 2) l rest).count (2 * (w / 2)) := by
      have even := h.tail.even
      --> even : ∀ v ∈ l, v % 2 = 0
      clear * - even
      fun_induction withAxes <;> simp_all [hand, List.count_cons, apply_ite (List.count _)]
      --> ih1✝ : List.count w (withAxes l✝ (mask✝ / 2)) = List.count (2 * (w / 2)) (hand (w % 2) l✝ (mask✝ / 2))
      --> even : v✝ % 2 = 0 ∧ ∀ a ∈ l✝, a % 2 = 0
      --> ⊢ (List.count (2 * (w / 2)) (hand (w % 2) l✝ (mask✝ / 2)) + if v✝ + mask✝ % 2 = w then 1 else 0) = if mask✝ % 2 = w % 2 then List.count (2 * (w / 2)) (hand (w % 2) l✝ (mask✝ / 2)) + if v✝ = 2 * (w / 2) then 1 else 0 else List.count (2 * (w / 2)) (hand (w % 2) l✝ (mask✝ / 2))
      grind only
    have even := h.even v (by simp)
    --> even : v % 2 = 0
    rw [mask_factorial_cons h.sorted] at ne ⊢
    --> ne : (if axes % 2 = 0 ∧ v ∈ hand 1 l (axes / 2) then 0 else (List.count v (hand (axes % 2) l (axes / 2)) + 1) * mask_factorial (tiesOf l) (axes / 2)) ≠ 0
    --> ⊢ … ∧ … = (↑(if axes % 2 = 0 ∧ v ∈ hand 1 l (axes / 2) then 0 else (List.count v (hand (axes % 2) l (axes / 2)) + 1) * mask_factorial (tiesOf l) (axes / 2)))⁻¹
    obtain ⟨valid, ne⟩ := ite_ne_left_iff.1 ne
    --> valid : ¬(axes % 2 = 0 ∧ v ∈ hand 1 l (axes / 2))
    --> ne : 0 ≠ (List.count v (hand (axes % 2) l (axes / 2)) + 1) * mask_factorial (tiesOf l) (axes / 2)
    obtain ⟨sorted, weight⟩ := ih h.tail (right_ne_zero_of_mul ne.symm)
    --> sorted : List.Pairwise (fun x1 x2 => x1 ≥ x2) (withAxes l (axes / 2))
    --> weight : lineWeight ↑(withAxes l (axes / 2)) = (↑(mask_factorial (tiesOf l) (axes / 2)))⁻¹
    refine ⟨sorted.cons fun w mem => ?_, ?_⟩
    --> w : ℕ;  mem : w ∈ withAxes l (axes / 2)  ⊢ v + axes % 2 ≥ w
    · rw [← List.count_pos_iff, count, List.count_pos_iff] at mem
      --> mem : 2 * (w / 2) ∈ hand (w % 2) l (axes / 2)
      have := List.rel_of_pairwise_cons h.sorted (hand_sublist.mem mem)
      --> this : v ≥ 2 * (w / 2)
      clear * - this mem valid even
      grind
    --> ⊢ lineWeight ↑(withAxes (v :: l) axes) = (↑(if axes % 2 = 0 ∧ v ∈ hand 1 l (axes / 2) then 0 else (List.count v (hand (axes % 2) l (axes / 2)) + 1) * mask_factorial (tiesOf l) (axes / 2)))⁻¹
    rw [withAxes, ← Multiset.cons_coe, lineWeight_cons, weight, Multiset.coe_count, count,
      show (v + axes % 2) % 2 = axes % 2 by omega, show 2 * ((v + axes % 2) / 2) = v by omega]
    --> ⊢ (↑(mask_factorial (tiesOf l) (axes / 2)))⁻¹ / (↑(List.count v (hand (axes % 2) l (axes / 2))) + 1) = …
    simp [valid, div_eq_mul_inv]

theorem lineWeight_eq : lineWeight (l : Multiset ℕ) = (mask_factorial (tiesOf l) 0 : ℝ)⁻¹ := by
  have none (l) : hand 1 l 0 = [] := by induction l <;> simp [hand, *]
  rw [← (h.of_factorial ?_).2, withAxes_zero]
  --> ⊢ mask_factorial (tiesOf l) 0 ≠ 0
  induction l with
  --> h : IsPattern []  ⊢ mask_factorial (tiesOf []) 0 ≠ 0
  | nil => simp [tiesOf, mask_factorial_zero]
  --> v : ℕ;  ih : IsPattern l → mask_factorial (tiesOf l) 0 ≠ 0;  h : IsPattern (v :: l)
  --> ⊢ mask_factorial (tiesOf (v :: l)) 0 ≠ 0
  | cons v l ih => simp [mask_factorial_cons h.sorted, none, ih h.tail]

/-- **The sum over a block.** -/
theorem lineSum_block (f : Multiset ℕ → ℝ) : lineSum (pairs.block l) f =
    ∑ axes ∈ range (2 ^ l.length), f (withAxes l axes) / mask_factorial (tiesOf l) axes := by
  simp only [coe_withAxes]
  --> ⊢ lineSum (pairs.block ↑l) f = ∑ x ∈ range (2 ^ l.length), f (Multiset.map (fun x => x + 1) ↑(hand 1 l x) + ↑(hand 0 l x)) / ↑(mask_factorial (tiesOf l) x)
  rw [← lineWeight_mul_leibniz_eq h.sorted fun α β => f (α.map (· + 1) + β), mul_comm,
    ← div_eq_iff (lineWeight_pos _).ne', ← Slots.tensorSum]
  --> ⊢ pairs.tensorSum (↑l) f = leibniz (fun α β => f (Multiset.map (fun x => x + 1) α + β)) ↑l
  induction l generalizing f with
  --> h : IsPattern []
  --> ⊢ pairs.tensorSum (↑[]) f = leibniz (fun α β => f (Multiset.map (fun x => x + 1) α + β)) ↑[]
  | nil => simp
  | cons v l ih =>
    --> v : ℕ
    --> ih : IsPattern l → ∀ (f : Multiset ℕ → ℝ), pairs.tensorSum (↑l) f = leibniz (fun α β => f (Multiset.map (fun x => x + 1) α + β)) ↑l
    --> h : IsPattern (v :: l)
    --> ⊢ pairs.tensorSum (↑(v :: l)) f = leibniz (fun α β => f (Multiset.map (fun x => x + 1) α + β)) ↑(v :: l)
    rw [← Multiset.cons_coe, Slots.tensorSum_cons, leibniz_cons, add_comm]
    --> ⊢ (∑ v ∈ pairs.axes v, pairs.tensorSum ↑l fun μ => f (v ::ₘ μ)) = leibniz (fun α β => f (Multiset.map (fun x => x + 1) α + v ::ₘ β)) ↑l + leibniz (fun α β => f (Multiset.map (fun x => x + 1) (v ::ₘ α) + β)) ↑l
    simp [h.even, ih h.tail]

end IsPattern

end Jellium.Flow

end Flow.Mask

section Flow.LaneFacts

/-! # Two dot products in one machine word

Most of the time for a dot product goes into finding the common slots of its rows. But the rows of
one block have the same slots and the same scales. So the certificate takes two *siblings* at once,
and gives each result half a word, its *lane*. A *bias* keeps the lanes positive. It also bounds
their errors, and is the same throughout the block.

Siblings are monomials that differ in the axis of one variable. Their jets have codes of 20 bits, so
a lane errs by about `2 ^ -19` of its bias, which we round up to `1 / 480000`. With no lanes, the
same sums give the bias if `under` is 1, and the number of terms if it is 0. Our statements call
those `bias 1` and `bias 0`. -/

open Numerics Finset

namespace Jellium.Flow

variable {f g a b c n word terms under axes : ℕ} {l : List ℕ} {α β γ δ μ : Multiset ℕ}
  {loss bias : ℝ} {x y : ℕ → ℝ}

/-- Lane `c` of the word is near the `bias` plus `x c`, but rounding down may have cost a `loss`. -/
def Lanes (word : ℕ) (loss bias : ℝ) (x : ℕ → ℝ) : Prop := ∃ lane : ℕ → ℕ,
  word = lane 0 + 2 ^ 32 * lane 1 ∧ ∀ c < 2, lane c ≤ 2 * bias ∧
    bias + x c - lane c ∈ Set.Icc (-bias / 480000) (bias / 480000 + loss)

namespace Lanes

theorem zero (none : bias = 0) (eq : ∀ c < 2, x c = 0) (pos : 0 ≤ loss := by positivity) :
    Lanes 0 loss bias x :=
  ⟨0, rfl, fun c lt => by simpa [none, eq c lt]⟩

theorem congr (h : Lanes word loss bias x) (eq : ∀ c < 2, x c = y c) : Lanes word loss bias y :=
  h.imp fun _ => .imp_right fun h c lt => eq c lt ▸ h c lt

/-- Lanes add, and so do their losses and their biases. -/
theorem sum {ι : Type*} {s : Finset ι} {word : ι → ℕ} {loss bias : ι → ℝ} {z : ι → ℕ → ℝ}
    (h : ∀ i ∈ s, Lanes (word i) (loss i) (bias i) (z i))
    (values : ∀ c < 2, x c = ∑ i ∈ s, z i c) :
    Lanes (∑ i ∈ s, word i) (∑ i ∈ s, loss i) (∑ i ∈ s, bias i) x := by
  choose! lane eq le low high using h
  --> lane : ι → ℕ → ℕ;  eq : ∀ i ∈ s, word i = lane i 0 + 2 ^ 32 * lane i 1
  --> le : ∀ i ∈ s, ∀ c < 2, ↑(lane i c) ≤ 2 * bias i
  --> low : ∀ i ∈ s, ∀ c < 2, -bias i / 480000 ≤ bias i + z i c - ↑(lane i c)
  --> high : ∀ i ∈ s, ∀ c < 2, bias i + z i c - ↑(lane i c) ≤ bias i / 480000 + loss i
  refine ⟨(∑ i ∈ s, lane i ·), by simp only [sum_congr rfl eq, sum_add_distrib, mul_sum],
    fun c lt => ?_⟩
  --> c : ℕ;  lt : c < 2
  --> ⊢ ↑((fun x => ∑ i ∈ s, lane i x) c) ≤ 2 * ∑ i ∈ s, bias i ∧ ∑ i ∈ s, bias i + x c - ↑((fun x => ∑ i ∈ s, lane i x) c) ∈ Set.Icc ((-∑ i ∈ s, bias i) / 480000) ((∑ i ∈ s, bias i) / 480000 + ∑ i ∈ s, loss i)
  push_cast [values c lt, mul_sum, sum_div, ← sum_sub_distrib, ← sum_add_distrib, ← sum_neg_distrib]
  --> ⊢ ∑ x ∈ s, ↑(lane x c) ≤ ∑ i ∈ s, 2 * bias i ∧ ∑ x ∈ s, (bias x + z x c - ↑(lane x c)) ∈ Set.Icc (∑ i ∈ s, -bias i / 480000) (∑ x ∈ s, (bias x / 480000 + loss x))
  exact ⟨sum_le_sum (le · · c lt), sum_le_sum (low · · c lt), sum_le_sum (high · · c lt)⟩

/-- If the steps are so large that the lanes don't overlap, then we can read them. Each of the
`terms` is rounded once in the lanes, and once more finely in the bias. -/
theorem read {bias step : ℕ} (h : Lanes word (terms + terms / step) (bias / step) (x · / step))
    (room : bias < 2 ^ 31 * step) (hc : c < 2) :
    letI lane := if c = 0 then word % 0x100000000 else word / 0x100000000
    letI far := max (step * (lane + terms) + terms - bias) (bias - step * lane)
    |x c| ≤ (far + bias / 480000 + 1 : ℕ) := by
  have pos : (0 : ℝ) < step := Nat.cast_pos.2 (by omega)
  obtain ⟨lane, eq, h⟩ := h
  --> lane : ℕ → ℕ;  eq : word = lane 0 + 2 ^ 32 * lane 1
  --> h : ∀ c < 2, ↑(lane c) ≤ 2 * (↑bias / ↑step) ∧ ↑bias / ↑step + (fun x_1 => x x_1 / ↑step) c - ↑(lane c) ∈ Set.Icc (-(↑bias / ↑step) / 480000) (↑bias / ↑step / 480000 + (↑terms + ↑terms / ↑step))
  have le : step * lane 0 ≤ 2 * bias :=
    mod_cast (le_div_iff₀' pos).1 (mul_div_assoc 2 (bias : ℝ) _ ▸ (h 0 two_pos).1)
  have low : lane 0 < 2 ^ 32 := by nlinarith only [le, room]
  rw [show (if c = 0 then word % _ else _) = lane c by interval_cases c <;> simp <;> omega]
  --> ⊢ |x c| ≤ ↑(max (step * (lane c + terms) + terms - bias) (bias - step * lane c) + bias / 480000 + 1)
  set far := max (_ - bias) _
  --> ⊢ |x c| ≤ ↑(far + bias / 480000 + 1)
  have ends : step * (lane c + terms) + terms ≤ far + bias ∧ bias ≤ far + step * lane c := by omega
  obtain ⟨-, below, above⟩ := h c hc
  --> below : -(↑bias / ↑step) / 480000 ≤ ↑bias / ↑step + (fun x_1 => x x_1 / ↑step) c - ↑(lane c)
  --> above : ↑bias / ↑step + (fun x_1 => x x_1 / ↑step) c - ↑(lane c) ≤ ↑bias / ↑step / 480000 + (↑terms + ↑terms / ↑step)
  have floor := (cast_div_near bias 480000).2
  --> floor : ↑bias / ↑480000 < ↑(bias / 480000) + 1
  field_simp at below above
  --> below : -↑bias ≤ 480000 * (↑bias + x c - ↑step * ↑(lane c))
  --> above : 480000 * (↑bias + x c - ↑step * ↑(lane c)) ≤ ↑bias + 480000 * ↑terms * (↑step + 1)
  push_cast [abs_le, ← Nat.cast_le (α := ℝ)] at floor ends ⊢
  --> floor : ↑bias / 480000 < ↑(bias / 480000) + 1
  --> ends : ↑step * (↑(lane c) + ↑terms) + ↑terms ≤ ↑far + ↑bias ∧ ↑bias ≤ ↑far + ↑step * ↑(lane c)
  --> ⊢ -(↑far + ↑(bias / 480000) + 1) ≤ x c ∧ x c ≤ ↑far + ↑(bias / 480000) + 1
  constructor <;> linarith

end Lanes

/-! ## One dot product -/

/-- Above its slot, the word has the root of a scale, and the codes of two numbers. -/
def IsCoded (word : ℕ) (x : ℕ → ℝ) : Prop := (word = 0 ∧ ∀ c < 2, x c = 0) ∨
  word_slot word ≠ 0 ∧ ∃ y : ℕ → ℝ, (∀ c < 2, x c = (word / 0x10000 % 256 : ℕ) ^ 2 / 2 ^ 35 * y c) ∧
    Codes 0x80000 (word / 0x1000000 % 0x100000) (y 0) ∧ Codes 0x80000 (word / 0x100000000000) (y 1)

/-- Two words differ only in their codes. -/
abbrev LikeWords (a b : ℕ) : Prop := (a = 0 ↔ b = 0) ∧ a / 0x10000 % 256 = b / 0x10000 % 256

/-- How one lane rounds a dot product. -/
theorem Codes.lane {s t} (hs : Codes 0x80000 s (x 0)) (ht : Codes 0x80000 t (y 0))
    (ha : Codes 0x80000 a (x 1)) (hb : Codes 0x80000 b (y 1)) (scale under k : ℕ) :
    letI lane : ℕ := ((s * t + a * b) / 0x10000 + 8 * (0x200000 - t - b) - 8 * (s + a)) * scale /
      (k * under)
    letI bias : ℝ := (0x800000 * scale / under + 1 : ℕ) / k
    lane ≤ 2 * bias ∧ bias + scale / (k * under) * ((x 0 * y 0 + x 1 * y 1) / 2 ^ 16) - lane ∈
      Set.Icc (-bias / 480000) (bias / 480000 + (1 + 1 / k)) := by
  have near := hs.dot ht ha hb
  --> near : |↑(codeDot 524288 s t a b) - 2 * ↑524288 ^ 2| ≤ 1.99 * ↑524288 ^ 2 ∧ |x 0 * y 0 + x 1 * y 1 - (↑(codeDot 524288 s t a b) - 2 * ↑524288 ^ 2)| ≤ 1.998 * ↑524288
  rw [show _ - 8 * (s + a) = codeDot 0x80000 s t a b / 0x10000 by
    have := And.intro ht.lt hb.lt
    --> this : t < 2 * 524288 ∧ b < 2 * 524288
    rw [codeDot]
    --> ⊢ … = (s * t + a * b + 4 * 524288 ^ 2 - 524288 * (s + t + a + b)) / 65536
    omega]
  --> ⊢ ↑(codeDot 524288 s t a b / 65536 * scale / (k * under)) ≤ … ∧ … - ↑(codeDot 524288 s t a b / 65536 * scale / (k * under)) ∈ …
  have floor := cast_div_near (codeDot 0x80000 s t a b) 0x10000
  --> floor : ↑(codeDot 524288 s t a b / 65536) ≤ ↑(codeDot 524288 s t a b) / ↑65536 ∧ ↑(codeDot 524288 s t a b) / ↑65536 < ↑(codeDot 524288 s t a b / 65536) + 1
  generalize codeDot 0x80000 s t a b / 0x10000 = r, x 0 * y 0 + x 1 * y 1 = z at *
  --> r : ℕ;  z : ℝ;  near : … ∧ |z - …| ≤ 1.998 * ↑524288
  --> floor : ↑r ≤ ↑(codeDot 524288 s t a b) / ↑65536 ∧ ↑(codeDot 524288 s t a b) / ↑65536 < ↑r + 1
  --> ⊢ ↑(r * scale / (k * under)) ≤ … ∧ ↑(8388608 * scale / under + 1) / ↑k + ↑scale / (↑k * ↑under) * (z / 2 ^ 16) - ↑(r * scale / (k * under)) ∈ …
  replace near : (r : ℝ) ≤ 2 ^ 24 ∧ |r - 2 ^ 23 - z / 2 ^ 16| ≤ 17 := by
    push_cast [abs_le] at near floor ⊢
    --> floor : ↑r ≤ ↑(codeDot 524288 s t a b) / 65536 ∧ ↑(codeDot 524288 s t a b) / 65536 < ↑r + 1
    --> near : (-(1.99 * 524288 ^ 2) ≤ ↑(codeDot 524288 s t a b) - 2 * 524288 ^ 2 ∧ ↑(codeDot 524288 s t a b) - 2 * 524288 ^ 2 ≤ 1.99 * 524288 ^ 2) ∧ -(1.998 * 524288) ≤ z - (↑(codeDot 524288 s t a b) - 2 * 524288 ^ 2) ∧ z - (↑(codeDot 524288 s t a b) - 2 * 524288 ^ 2) ≤ 1.998 * 524288
    --> ⊢ ↑r ≤ 2 ^ 24 ∧ -17 ≤ ↑r - 2 ^ 23 - z / 2 ^ 16 ∧ ↑r - 2 ^ 23 - z / 2 ^ 16 ≤ 17
    and_intros <;> linarith
  have lane := cast_div_near (r * scale) (k * under)
  --> lane : ↑(r * scale / (k * under)) ≤ ↑(r * scale) / ↑(k * under) ∧ ↑(r * scale) / ↑(k * under) < ↑(r * scale / (k * under)) + 1
  have bias := cast_div_near (0x800000 * scale) under
  --> bias : ↑(8388608 * scale / under) ≤ ↑(8388608 * scale) / ↑under ∧ ↑(8388608 * scale) / ↑under < ↑(8388608 * scale / under) + 1
  have pos : (0 : ℝ) ≤ (k : ℝ)⁻¹ := by positivity
  have weight : (0 : ℝ) ≤ scale * (under : ℝ)⁻¹ * (k : ℝ)⁻¹ := by positivity
  push_cast [div_eq_mul_inv, mul_inv, abs_le] at lane bias near ⊢
  --> lane : ↑(r * scale / (k * under)) ≤ ↑r * ↑scale * ((↑k)⁻¹ * (↑under)⁻¹) ∧ ↑r * ↑scale * ((↑k)⁻¹ * (↑under)⁻¹) < ↑(r * scale / (k * under)) + 1
  --> bias : ↑(8388608 * scale / under) ≤ 8388608 * ↑scale * (↑under)⁻¹ ∧ 8388608 * ↑scale * (↑under)⁻¹ < ↑(8388608 * scale / under) + 1
  --> near : ↑r ≤ 2 ^ 24 ∧ -17 ≤ ↑r - 2 ^ 23 - z * (2 ^ 16)⁻¹ ∧ ↑r - 2 ^ 23 - z * (2 ^ 16)⁻¹ ≤ 17
  --> ⊢ ↑(r * scale / (k * under)) ≤ 2 * ((↑(8388608 * scale / under) + 1) * (↑k)⁻¹) ∧ (↑(8388608 * scale / under) + 1) * (↑k)⁻¹ + ↑scale * ((↑k)⁻¹ * (↑under)⁻¹) * (z * (2 ^ 16)⁻¹) - ↑(r * scale / (k * under)) ∈ Set.Icc (-((↑(8388608 * scale / under) + 1) * (↑k)⁻¹) * 480000⁻¹) ((↑(8388608 * scale / under) + 1) * (↑k)⁻¹ * 480000⁻¹ + (1 + 1 * (↑k)⁻¹))
  and_intros <;> nlinarith only [lane, bias, near, pos, weight]

/-- Two words with a third. With no lanes, any like words give their count or their bias. -/
theorem lanes_term {left : ℕ → ℕ} {x : ℕ → ℕ → ℝ} {i j} (hl : ∀ c < 2, IsCoded (left c) (x c))
    (hr : IsCoded word y) (lefts : ∀ c < 2, LikeWords (left c) a) (rights : LikeWords word b)
    (sibling : left 1 ≠ 0 → lane_word i = left 1) (under k : ℕ) :
    letI bias (n) := lane_term 0 (n * under) a j b
    Lanes (lane_term 2 (k * under) (left 0) i word) (bias 0 + bias 0 / k) (bias 1 / k) fun c =>
      2 ^ 54 / (k * under) * ∑ e ∈ range 2, x c e * y e := by
  simp only [lane_term, lefts 0 two_pos, rights, two_ne_zero, reduceIte, zero_mul, Nat.div_zero,
    zero_add, one_mul]
  --> ⊢ Lanes (if a = 0 ∨ b = 0 then 0 else lane_times (k * under) (left 0) (lane_word i) word) (↑(if a = 0 ∨ b = 0 then 0 else 1) + ↑(if a = 0 ∨ b = 0 then 0 else 1) / ↑k) (↑(if a = 0 ∨ b = 0 then 0 else 8388608 * lane_scale a b / under + 1) / ↑k) …
  split_ifs with none
  --> none : a = 0 ∨ b = 0
  --> ⊢ Lanes 0 (↑0 + ↑0 / ↑k) (↑0 / ↑k) fun c => 2 ^ 54 / (↑k * ↑under) * ∑ e ∈ range 2, x c e * y e
  · have zero {word x} (h : IsCoded word x) (eq : word = 0) := (h.resolve_right (by simp [eq])).2
    --> zero : ∀ {word : ℕ} {x : ℕ → ℝ}, IsCoded word x → word = 0 → ∀ c < 2, x c = 0
    exact .zero (by simp) fun c lt => mul_eq_zero_of_right _ <| sum_eq_zero fun e mem =>
      mul_eq_zero.2 <| none.imp (fun eq => zero (hl c lt) ((lefts c lt).1.2 eq) e (mem_range.1 mem))
        fun eq => zero hr (rights.1.2 eq) e (mem_range.1 mem)
  --> none : ¬(a = 0 ∨ b = 0)
  --> ⊢ Lanes (lane_times (k * under) (left 0) (lane_word i) word) (↑1 + ↑1 / ↑k) (↑(8388608 * lane_scale a b / under + 1) / ↑k) …
  have some (c lt) := (lefts c lt).1.not.2 (not_or.1 none).1
  --> some : ∀ c < 2, ¬left c = 0
  obtain ⟨-, y', hy, ht, hb⟩ := hr.resolve_left (none <| .inr <| rights.1.1 ·.1)
  --> y' : ℕ → ℝ;  hy : ∀ c < 2, y c = ↑(word / 65536 % 256) ^ 2 / 2 ^ 35 * y' c
  --> ht : Codes 524288 (word / 16777216 % 1048576) (y' 0)
  --> hb : Codes 524288 (word / 17592186044416) (y' 1)
  choose! _ x' hx hs ha using fun c lt => (hl c lt).resolve_left (some c lt ·.1)
  --> h✝ : ∀ c < 2, word_slot (left c) ≠ 0;  x' : ℕ → ℕ → ℝ
  --> hx : ∀ c < 2, ∀ c_1 < 2, x c c_1 = ↑(left c / 65536 % 256) ^ 2 / 2 ^ 35 * x' c c_1
  --> hs : ∀ c < 2, Codes 524288 (left c / 16777216 % 1048576) (x' c 0)
  --> ha : ∀ c < 2, Codes 524288 (left c / 17592186044416) (x' c 1)
  have lanes (c lt) := (hs c lt).lane ht (ha c lt) hb (lane_scale a b) under k
  refine ⟨_, ?_, fun c lt => ⟨(lanes c lt).1, ?_⟩⟩
  · simp only [lane_times, sibling (some 1 one_lt_two), lane_scale, lefts 0 two_pos, rights,
      Nat.reducePow]
  --> c : ℕ;  lt : c < 2  ⊢ (long)
  · convert (lanes c lt).2 using 3 <;>
      simp [sum_range_succ, hx c lt, hy, lefts c lt, rights, lane_scale]
    --> ⊢ 2 ^ 54 / (↑k * ↑under) * (↑(a / 65536 % 256) ^ 2 / 2 ^ 35 * x' c 0 * (↑(b / 65536 % 256) ^ 2 / 2 ^ 35 * y' 0) + ↑(a / 65536 % 256) ^ 2 / 2 ^ 35 * x' c 1 * (↑(b / 65536 % 256) ^ 2 / 2 ^ 35 * y' 1)) = ↑(a / 65536 % 256) * ↑(b / 65536 % 256) * (↑(a / 65536 % 256) * ↑(b / 65536 % 256)) / (↑k * ↑under) * ((x' c 0 * y' 0 + x' c 1 * y' 1) / 2 ^ 16)
    ring

/-- The certificate runs along the shorter row. That is as good as a sum over all slots. -/
theorem lane_dot_eq {lanes left sibling right : ℕ} (hl : IsRow lane_word left)
    (hr : IsRow lane_word right) : lane_dot lanes left sibling right a b under =
      ∑ s ∈ range (2 ^ 16 + a), lane_term lanes under (findWord lane_word left (s - a))
        (row_start sibling - row_place left (s - a)) (findWord lane_word right (s - b)) := by
  have shift (a b own) : 0x10000 + a - b - (0x10000 - own % 0x10000) = own % 0x10000 + a - b := by
    omega
  have zero (x i) : lane_term lanes under 0 i x = 0 ∧ lane_term lanes under x i 0 = 0 := by
    simp [lane_term]
  trans ∑ᶠ s, meet lane_word (fun s x =>
    lane_term lanes under x (row_start sibling - row_place left (s - a))) left right a b s
  swap
  --> ⊢ ∑ᶠ (s : ℕ), meet lane_word (fun s x => lane_term lanes under x …) left right a b s = ∑ s ∈ range (2 ^ 16 + a), lane_term lanes under (findWord lane_word left (s - a)) (row_start sibling - row_place left (s - a)) (findWord lane_word right (s - b))
  · exact (finsum_meet ..).trans (sum_congr rfl fun s _ => by grind only [meet])
  --> ⊢ … = ∑ᶠ (s : ℕ), meet lane_word (fun s x => lane_term lanes under x …) left right a b s
  have long : row_length (min left right) ≤ row_length (max left right) :=
    Nat.div_le_div_right min_le_max
  by_cases order : left < right <;> [rw [← hl.sum_meet]; rw [meet_comm, ← hr.sum_meet]] <;>
    simp only [lane_dot, min_def_lt, max_def_lt, order, reduceIte, shift] at long ⊢ <;>
    refine sum_congr rfl fun i lt => ?_ <;>
    simp only [← word_slot.eq_1, ← row_start.eq_1, ← row_key.eq_1, ← row_length.eq_1,
      ← row_place.eq_1, findWord, Nat.add_sub_cancel] <;>
    grind [hl i]

/-! ## Blocks of rows -/

/-- The assertion that each block of a field with a majorant is a whole tensor, with like rows. -/
structure LaneFacts : Prop extends FieldFacts where
  tensors : ∀ f < 3, f = 1 ∨ (∀ x < graph_size (field_heads f), tensor_holds f x = 1) ∧
    ∀ k < graph_size (field_heads (f + 1)), ∀ axes < 2 ^ dict_degree (f + 3) k,
      tensor_fits f k axes = 1

/-- The coded word of a monomial, for the heads in slot `s`. -/
noncomputable abbrev wordOf (f n : ℕ) (μ : Multiset ℕ) (s : ℕ) : ℕ :=
  findWord lane_word (rowOf f n μ) (s - n)

/-- Two monomials have the same pattern. -/
def Alike (α β : Multiset ℕ) : Prop := α.map pairs.slot = β.map pairs.slot

theorem Alike.add (h : Alike α β) (μ) : Alike (α + μ) (β + μ) := by
  rw [Alike, Multiset.map_add, Multiset.map_add, h]

theorem of_lane_fits {coded model} (fits : lane_fits f word coded model = 1) :
    word_slot coded = word_slot word ∧ (word = 0 → coded = 0) := by
  rw [(passes_iff.1 fits).1]
  --> ⊢ word_slot (lane_coded f word (model / 65536 % 256)) = word_slot word ∧ (word = 0 → lane_coded f word (model / 65536 % 256) = 0)
  by_cases zero : word = 0 <;> simp only [lane_coded, word_slot, zero, reduceIte] <;> grind only

namespace LaneFacts

variable (h : LaneFacts) (hf : IsFine f)
include h hf

/-- The certificate lists the components of each tensor. -/
theorem tensor_eq (sorted : l.Pairwise (· ≥ ·)) (row : HasRow (f + 1) n l)
    (lt : axes < 2 ^ l.length) :
    letI i := tensor_place f (fieldFind (f + 1) n l) + axes
    tensor_number i = fieldFind f n (withAxes l axes) ∧ HasRow f n (withAxes l axes) ∧
      i < 2 ^ 32 ∧ tensor_row i = rowOf f n (withAxes l axes) := by
  have hd := h.dict_lt (lt_fields hf.succ_lt)
  --> hd : field_dict (f + 1) < dict_total
  have tensors := ((h.tensors f (by cases hf <;> omega)).resolve_left (by cases hf <;> omega)).2
  --> tensors : ∀ k < graph_size (field_heads (f + 1)), ∀ axes < 2 ^ dict_degree (f + 3) k, tensor_fits f k axes = 1
  simp only [tensor_fits, passes_iff, h.heads_size, hf.lt, hf.succ_lt, hf.dict_eq] at tensors
  have fits {l : List ℕ} {axes} (row : HasRow (f + 1) n l) (lt : axes < 2 ^ l.length) :=
    tensors _ row axes (by rwa [(h.node_eq hd row).1])
  suffices eq : _ from
      ⟨eq, (fits row lt).imp eq.ge.trans_lt (.imp_right fun own => by rw [own.1, eq])⟩
  --> ⊢ tensor_number (tensor_place f (fieldFind (f + 1) n ↑l) + axes) = fieldFind f n ↑(withAxes l axes)
  induction l generalizing axes with rw [(fits row lt).2.2.2]
  --> sorted : List.Pairwise (fun x1 x2 => x1 ≥ x2) [];  row : HasRow (f + 1) n ↑[]
  --> lt : axes < 2 ^ [].length
  --> ⊢ (if fieldFind (f + 1) n ↑[] = 0 then 0 else dict_step (field_dict f) (tensor_number (tensor_place f (dict_parent (field_dict (f + 1)) (fieldFind (f + 1) n ↑[])) + axes / 2)) (dict_last (field_dict (f + 1)) (fieldFind (f + 1) n ↑[]) + axes % 2)) = fieldFind f n ↑(withAxes [] axes)
  | nil => simp [withAxes]
  | cons v l ih =>
    --> v : ℕ
    --> ih : ∀ {axes : ℕ}, List.Pairwise (fun x1 x2 => x1 ≥ x2) l → HasRow (f + 1) n ↑l → axes < 2 ^ l.length → tensor_number (tensor_place f (fieldFind (f + 1) n ↑l) + axes) = fieldFind f n ↑(withAxes l axes)
    --> sorted : List.Pairwise (fun x1 x2 => x1 ≥ x2) (v :: l);  row : HasRow (f + 1) n ↑(v :: l)
    --> lt : axes < 2 ^ (v :: l).length
    --> ⊢ (if fieldFind (f + 1) n ↑(v :: l) = 0 then 0 else dict_step (field_dict f) (tensor_number (tensor_place f (dict_parent (field_dict (f + 1)) (fieldFind (f + 1) n ↑(v :: l))) + axes / 2)) (dict_last (field_dict (f + 1)) (fieldFind (f + 1) n ↑(v :: l)) + axes % 2)) = fieldFind f n ↑(withAxes (v :: l) axes)
    obtain ⟨ν, eq, parent, -, -, top⟩ := h.exists_cons hd row (by simp)
    --> ν : Multiset ℕ
    --> eq : ↑(v :: l) = (dict_last (field_dict (f + 1)) (dictFind (field_dict (f + 1)) n ↑(v :: l)) + 2 * n) ::ₘ ν
    --> parent : dict_parent (field_dict (f + 1)) (dictFind (field_dict (f + 1)) n ↑(v :: l)) = dictFind (field_dict (f + 1)) n ν
    --> top : (↑(v :: l)).sup = dict_last (field_dict (f + 1)) (dictFind (field_dict (f + 1)) n ↑(v :: l)) + 2 * n
    rw [sup_coe_cons sorted] at top
    --> top : v = dict_last (field_dict (f + 1)) (dictFind (field_dict (f + 1)) n ↑(v :: l)) + 2 * n
    obtain rfl : ↑l = ν := (Multiset.cons_inj_right v).1 (by rwa [← top] at eq)
    rw [ite_eq_right (by simp [h.find_eq_zero hd]), parent,
      ih sorted.of_cons ((h.dict hd n).right (μ := {v}) row) (by grind only [List.length_cons])]
    --> ⊢ dict_step (field_dict f) (fieldFind f n ↑(withAxes l (axes / 2))) … = …
    exact .trans (congrArg _ (by grind only)) (h.find_cons (h.dict_lt (lt_fields hf.lt))).symm

theorem of_row (row : HasRow f n μ) :
    letI own := rowOf f n μ
    letI model := tensor_row (tensor_place f (fieldFind (f + 1) n (μ.map pairs.slot)))
    HasRow (f + 1) n (μ.map pairs.slot) ∧ own / 0x40000000 = model / 0x40000000 ∧
      ∀ i < row_length own, lane_fits f (row_word own i) (lane_word (row_start own - i))
        (lane_word (row_start model - i)) = 1 := by
  have holds := ((h.tensors f (by cases hf <;> omega)).resolve_left (by cases hf <;> omega)).1 _
    (row.trans_eq (h.heads_size hf.lt).symm)
  --> holds : tensor_holds f (fieldFind f n μ) = 1
  have dicts : field_dict f % 2 = 0 ∧ field_dict f + 1 = field_dict (f + 1) := by
    grind only [hf.dict_eq, IsFine]
  simpa only [tensor_holds, passes_iff, hf.dict_eq, h.pattern_eq (h.dict_lt (lt_fields hf.lt)) row,
    dicts, h.heads_size hf.succ_lt] using holds

/-- So a field has either all of a block or none of it. -/
theorem hasRow_iff : HasRow f n μ ↔ HasRow (f + 1) n (μ.map pairs.slot) := by
  refine ⟨(h.of_row hf · |>.1), fun row => ?_⟩
  --> row : HasRow (f + 1) n (Multiset.map pairs.slot μ)  ⊢ HasRow f n μ
  have list := ((μ.map pairs.slot).sort_eq (· ≥ ·)).symm
  --> list : Multiset.map pairs.slot μ = ↑((Multiset.map pairs.slot μ).sort fun x1 x2 => x1 ≥ x2)
  obtain ⟨axes, lt, eq⟩ := exists_withAxes list
  --> axes : ℕ;  lt : axes < 2 ^ ((Multiset.map pairs.slot μ).sort fun x1 x2 => x1 ≥ x2).length
  --> eq : μ = ↑(withAxes ((Multiset.map pairs.slot μ).sort fun x1 x2 => x1 ≥ x2) axes)
  exact eq ▸ (h.tensor_eq hf (Multiset.pairwise_sort ..) (list ▸ row) lt).2.1

theorem hasRow_alike (same : Alike α β) : HasRow f n α ↔ HasRow f n β := by
  rw [h.hasRow_iff hf, h.hasRow_iff hf, same]

theorem isRow (row : HasRow f n μ) : IsRow lane_word (rowOf f n μ) := fun i lt ne =>
  have ⟨slot, zero⟩ := of_lane_fits ((h.of_row hf row).2.2 i lt)
  slot ▸ isRow_graph _ _ i lt (mt zero ne)

/-- The word of a slot has the codes of both its terms. -/
theorem isCoded (row : HasRow f n μ) (s : ℕ) :
    IsCoded (wordOf f n μ s) fun c => fieldAt f n μ (2 * s + c) / field_unit f := by
  obtain ⟨model, fits⟩ : ∃ model,
      lane_fits f (findWord step_word (rowOf f n μ) (s - n)) (wordOf f n μ s) model = 1 := by
    have none : lane_fits f 0 0 0 = 1 := by simp [lane_fits, lane_coded]
    by_cases empty : row_length (rowOf f n μ) = 0
    --> empty : row_length (rowOf f n μ) = 0
    · exact ⟨0, by simpa [wordOf, findWord, empty]⟩
    --> empty : ¬row_length (rowOf f n μ) = 0
    have fits := (h.of_row hf row).2.2 _ (row_place_lt (s := s - n) empty)
    --> fits : lane_fits f (row_word (rowOf f n μ) (row_place (rowOf f n μ) (s - n))) (lane_word (row_start (rowOf f n μ) - row_place (rowOf f n μ) (s - n))) (lane_word (row_start (tensor_row (tensor_place f (fieldFind (f + 1) n (Multiset.map pairs.slot μ)))) - row_place (rowOf f n μ) (s - n))) = 1
    simp only [wordOf, findWord, empty, ite_false, (of_lane_fits fits).1, row_word]
    --> ⊢ ∃ model, lane_fits f (if word_slot (step_word (row_start (rowOf f n μ) - row_place (rowOf f n μ) (s - n))) = s - n then step_word (row_start (rowOf f n μ) - row_place (rowOf f n μ) (s - n)) else 0) (if word_slot (step_word (row_start (rowOf f n μ) - row_place (rowOf f n μ) (s - n))) = s - n then lane_word (row_start (rowOf f n μ) - row_place (rowOf f n μ) (s - n)) else 0) model = 1
    split_ifs
    --> h✝ : word_slot (step_word (row_start (rowOf f n μ) - row_place (rowOf f n μ) (s - n))) = s - n
    --> ⊢ ∃ model, lane_fits f … (lane_word …) model = 1
    exacts [⟨_, fits⟩, ⟨0, none⟩]
  obtain ⟨slot, zero⟩ := of_lane_fits fits
  --> slot : word_slot (wordOf f n μ s) = word_slot (findWord step_word (rowOf f n μ) (s - n))
  --> zero : findWord step_word (rowOf f n μ) (s - n) = 0 → wordOf f n μ s = 0
  refine (em _).imp (fun none => ⟨zero none, fun c lt => ?_⟩) fun some => ?_
  --> none : findWord step_word (rowOf f n μ) (s - n) = 0;  c : ℕ;  lt : c < 2
  --> ⊢ (fun c => fieldAt f n μ (2 * s + c) / field_unit f) c = 0
  · simp [fieldAt, fieldTerm, graph_step_sub lt, none]
  --> some : ¬findWord step_word (rowOf f n μ) (s - n) = 0
  --> ⊢ word_slot (wordOf f n μ s) ≠ 0 ∧ ∃ y, (∀ c < 2, (fun c => …) c = ↑(wordOf f n μ s / 65536 % 256) ^ 2 / 2 ^ 35 * y c) ∧ Codes 524288 (wordOf f n μ s / 16777216 % 1048576) (y 0) ∧ Codes 524288 (wordOf f n μ s / 17592186044416) (y 1)
  obtain ⟨eq, low, small⟩ := passes_iff.1 fits
  --> eq : wordOf f n μ s = lane_coded f (findWord step_word (rowOf f n μ) (s - n)) (model / 65536 % 256)
  --> low : wordOf f n μ s % 16777216 = model % 16777216
  --> small : findWord step_word (rowOf f n μ) (s - n) = 0 ∨ ∀ c < 2, word_entry (findWord step_word (rowOf f n μ) (s - n)) c ≠ 0 ∧ field_wide (field_start f + word_entry (findWord step_word (rowOf f n μ) (s - n)) c) < 140187732541440 * (model / 65536 % 256 * (model / 65536 % 256))
  simp +contextual only [some, false_or, lane_coded, ite_false, rowOf, ← graph_step_sub, two_pos,
    one_lt_two, ← fieldTerm.eq_1] at eq small
  --> small : ∀ c < 2, fieldTerm f n μ (2 * s + c) ≠ 0 ∧ field_wide (field_start f + fieldTerm f n μ (2 * s + c)) < …
  generalize root : model / 0x10000 % 256 = r at eq small
  --> r : ℕ;  root : model / 65536 % 256 = r
  --> eq : wordOf f n μ s = word_slot (findWord step_word (graph_row (field_heads f) (fieldFind f n μ)) (s - n)) + 65536 * r + 16777216 * signed_code 524288 (134217728 * (r * r)) (field_wide (field_start f + fieldTerm f n μ (2 * s + 0))) + 17592186044416 * signed_code 524288 (134217728 * (r * r)) (field_wide (field_start f + fieldTerm f n μ (2 * s + 1)))
  --> small : ∀ c < 2, fieldTerm f n μ (2 * s + c) ≠ 0 ∧ … < 140187732541440 * (r * r)
  have pos : 0 < r * r := by have := small 0 two_pos; /-> this : fieldTerm f n μ (2 * s + 0) ≠ 0 ∧ field_wide (field_start f + fieldTerm f n μ (2 * s + 0)) < 140187732541440 * (r * r) -/ omega
  have codes (c lt) : Codes 0x80000 (signed_code 0x80000 _ _) _ :=
    (h.wide_term hf.lt (small c lt).1).codes (n := 2048) (under := 0x8000000 * (r * r)) (by omega)
      (by have := small c lt; /-> c : ℕ;  lt : c < 2;  this : fieldTerm f n μ (2 * s + c) ≠ 0 ∧ field_wide (field_start f + fieldTerm f n μ (2 * s + c)) < 140187732541440 * (r * r)  ⊢ field_wide (field_start f + fieldTerm f n μ (2 * s + c)) ≤ 510 * 2048 * (134217728 * (r * r)) -/ omega)
  --> codes : ∀ c < 2, Codes 524288 (signed_code 524288 (134217728 * (r * r)) (field_wide (field_start f + fieldTerm f n μ (2 * s + c)))) (2 ^ 62 * (fieldAt f n μ (2 * s + c) / field_unit f) / ↑(134217728 * (r * r)))
  have short := (codes 0 two_pos).lt
  --> short : signed_code 524288 (134217728 * (r * r)) (field_wide (field_start f + fieldTerm f n μ (2 * s + 0))) < 2 * 524288
  have place := (isRow_graph _ _).slot_add some
  --> place : word_slot (findWord step_word (graph_row (field_heads f) (fieldFind f n μ)) (s - n)) + n = s ∧ n < s
  rw [word_slot] at eq
  --> eq : wordOf f n μ s = findWord step_word … (s - n) % 65536 + 65536 * r + … + …
  refine ⟨by rw [slot, rowOf]; omega, fun c => 2 ^ 62 * (fieldAt f n μ (2 * s + c) / field_unit f) /
    (0x8000000 * (r * r) : ℕ), fun c _ => ?_, ?_, ?_⟩
  --> c : ℕ;  x✝ : c < 2
  --> ⊢ … = … * (fun c => 2 ^ 62 * (fieldAt f n μ (2 * s + c) / field_unit f) / ↑(134217728 * (r * r))) c
  · rw [show wordOf f n μ s / 0x10000 % 256 = r by omega]
    --> ⊢ … = ↑r ^ 2 / 2 ^ 35 * …
    push_cast
    --> ⊢ … = ↑r ^ 2 / 2 ^ 35 * (… / (134217728 * (↑r * ↑r)))
    field [left_ne_zero_of_mul pos.ne']
  --> ⊢ Codes 524288 … ((fun c => 2 ^ 62 * (fieldAt f n μ (2 * s + c) / field_unit f) / ↑(134217728 * (r * r))) 0)
  exacts [by convert codes 0 two_pos using 1; omega, by convert codes 1 one_lt_two using 1; /-> ⊢ wordOf f n μ s / 17592186044416 = signed_code 524288 (134217728 * (r * r)) (field_wide (field_start f + fieldTerm f n μ (2 * s + 1))) -/ omega]

/-- Monomials with the same pattern have like words, in the same places. -/
theorem likeWords (same : Alike α β) (row : HasRow f n β) (s : ℕ) :
    LikeWords (wordOf f n α s) (wordOf f n β s) ∧
      row_place (rowOf f n α) = row_place (rowOf f n β) := by
  have other := (h.hasRow_alike hf same).2 row
  --> other : HasRow f n α
  have slots := And.intro ((h.isCoded hf row s).imp And.left And.left)
    ((h.isCoded hf other s).imp And.left And.left)
  --> slots : (wordOf f n β s = 0 ∨ word_slot (wordOf f n β s) ≠ 0) ∧ (wordOf f n α s = 0 ∨ word_slot (wordOf f n α s) ≠ 0)
  obtain ⟨-, top, fits⟩ := h.of_row hf row
  --> top : rowOf f n β / 1073741824 = tensor_row (tensor_place f (fieldFind (f + 1) n (Multiset.map pairs.slot β))) / 1073741824
  --> fits : ∀ i < row_length (rowOf f n β), lane_fits f (row_word (rowOf f n β) i) (lane_word (row_start (rowOf f n β) - i)) (lane_word (row_start (tensor_row (tensor_place f (fieldFind (f + 1) n (Multiset.map pairs.slot β)))) - i)) = 1
  obtain ⟨-, top', fits'⟩ := h.of_row hf other
  --> top' : rowOf f n α / 1073741824 = tensor_row (tensor_place f (fieldFind (f + 1) n (Multiset.map pairs.slot α))) / 1073741824
  --> fits' : ∀ i < row_length (rowOf f n α), lane_fits f (row_word (rowOf f n α) i) (lane_word (row_start (rowOf f n α) - i)) (lane_word (row_start (tensor_row (tensor_place f (fieldFind (f + 1) n (Multiset.map pairs.slot α)))) - i)) = 1
  rw [same] at top' fits'
  --> top' : rowOf f n α / 1073741824 = tensor_row (tensor_place f (fieldFind (f + 1) n (Multiset.map pairs.slot β))) / 1073741824
  --> fits' : ∀ i < row_length (rowOf f n α), lane_fits f (row_word (rowOf f n α) i) … (lane_word (row_start (tensor_row (tensor_place f (fieldFind (f + 1) n (Multiset.map pairs.slot β)))) - i)) = 1
  simp only [LikeWords, wordOf, word_slot] at slots ⊢
  --> slots : (findWord lane_word (rowOf f n β) (s - n) = 0 ∨ findWord lane_word (rowOf f n β) (s - n) % 65536 ≠ 0) ∧ (findWord lane_word (rowOf f n α) (s - n) = 0 ∨ findWord lane_word (rowOf f n α) (s - n) % 65536 ≠ 0)
  --> ⊢ ((findWord lane_word (rowOf f n α) (s - n) = 0 ↔ findWord lane_word (rowOf f n β) (s - n) = 0) ∧ findWord lane_word (rowOf f n α) (s - n) / 65536 % 256 = findWord lane_word (rowOf f n β) (s - n) / 65536 % 256) ∧ …
  generalize rowOf f n α = x, rowOf f n β = y at *
  --> x y : ℕ
  --> slots : (findWord lane_word y (s - n) = 0 ∨ findWord lane_word y (s - n) % 65536 ≠ 0) ∧ (findWord lane_word x (s - n) = 0 ∨ findWord lane_word x (s - n) % 65536 ≠ 0)
  --> top : y / 1073741824 = tensor_row (tensor_place f (fieldFind (f + 1) n (Multiset.map pairs.slot β))) / 1073741824
  --> fits : ∀ i < row_length y, lane_fits f (row_word y i) (lane_word (row_start y - i)) … = 1
  --> top' : x / 1073741824 = tensor_row (tensor_place f (fieldFind (f + 1) n (Multiset.map pairs.slot β))) / 1073741824
  --> fits' : ∀ i < row_length x, lane_fits f (row_word x i) (lane_word (row_start x - i)) … = 1
  --> ⊢ ((findWord lane_word x (s - n) = 0 ↔ findWord lane_word y (s - n) = 0) ∧ findWord lane_word x (s - n) / 65536 % 256 = findWord lane_word y (s - n) / 65536 % 256) ∧ row_place x = row_place y
  have length : row_length x = row_length y := by unfold row_length; /-> ⊢ x / 2251799813685248 = y / 2251799813685248 -/ omega
  have place : row_place x = row_place y := by
    ext; /-> ⊢ row_place x x✝ = row_place y x✝ -/ simp only [row_place, row_key, length, top, top']
  suffices findWord lane_word x (s - n) % 0x1000000 = findWord lane_word y (s - n) % 0x1000000 from
    ⟨by omega, place⟩
  by_cases empty : row_length y = 0 <;> simp only [findWord, length, place, empty, reduceIte]
  --> empty : ¬row_length y = 0
  --> ⊢ (if word_slot (lane_word (row_start x - row_place y (s - n))) = s - n then lane_word (row_start x - row_place y (s - n)) else 0) % 16777216 = (if word_slot (lane_word (row_start y - row_place y (s - n))) = s - n then lane_word (row_start y - row_place y (s - n)) else 0) % 16777216
  have lt := row_place_lt (s := s - n) empty
  --> lt : row_place y (s - n) < row_length y
  have := (passes_iff.1 (fits _ lt)).2.1.trans (passes_iff.1 (fits' _ (length ▸ lt))).2.1.symm
  --> this : lane_word (row_start y - row_place y (s - n)) % 16777216 = lane_word (row_start x - row_place y (s - n)) % 16777216
  unfold word_slot
  --> ⊢ (if … % 65536 = s - n then lane_word (row_start x - row_place y (s - n)) else 0) % 16777216 = (if … % 65536 = s - n then lane_word (row_start y - row_place y (s - n)) else 0) % 16777216
  split_ifs <;> omega

/-- **Two sums over lines at once.** Their bias can come from any like monomials. -/
theorem lanes_lines (hg : IsFine g) {α : ℕ → Multiset ℕ} (rows : HasRow f a γ ∧ HasRow g b δ)
    (lefts : ∀ c < 2, Alike (α c) γ) (sibling : Alike μ γ) (rights : Alike β δ) :
    letI bias := linesOf 0 f g a b γ μ δ
    Lanes (linesOf 2 f g a b (α 0) (α 1) β under) (bias 0 + bias 0 / under) (bias 1 / under)
      fun c => 2 ^ 54 / (field_unit f * field_unit g) * linesAt f g a b (α c) β / under := by
  have both := AreFactors.of_lt hf.lt hg.lt
  --> both : AreFactors f g
  obtain ⟨S, hS⟩ := h.exists_lines both a b γ δ
  --> S : Finset (Multiset ℕ);  hS : AreLines f g a b γ δ S
  have lines {α β} (left : Alike α γ) (right : Alike β δ) : AreLines f g a b α β S := fun ρ => by
    --> lefts : ∀ c < 2, Alike (α✝ c) γ;  rights : Alike β✝ δ;  α : Multiset ℕ;  left : Alike α γ
    --> right : Alike β δ;  ρ : Multiset ℕ  ⊢ ρ ∈ S ↔ HasRow f a (α + ρ) ∧ HasRow g b (β + ρ)
    rw [hS, h.hasRow_alike hf (left.add ρ), h.hasRow_alike hg (right.add ρ)]
  have each (c lt) := lines (lefts c lt) rights
  --> each : ∀ c < 2, AreLines f g a b (α c) β S
  simp only [h.linesOf_eq both hS rows (lines sibling rfl), h.linesOf_eq both (each 0 two_pos)
    (rows.imp (h.hasRow_alike hf (lefts 0 two_pos)).2 (h.hasRow_alike hg rights).2)
    (each 1 one_lt_two), Nat.cast_sum, sum_div, ← sum_add_distrib]
  --> ⊢ Lanes (∑ ρ ∈ S, endsOf 2 f g a b (α 0 + ρ) (α 1 + ρ) (β + ρ) (under * factorialOf ρ)) (∑ x ∈ S, (↑(endsOf 0 f g a b (γ + x) (μ + x) (δ + x) (0 * factorialOf x)) + ↑(endsOf 0 f g a b (γ + x) (μ + x) (δ + x) (0 * factorialOf x)) / ↑under)) (∑ i ∈ S, ↑(endsOf 0 f g a b (γ + i) (μ + i) (δ + i) (1 * factorialOf i)) / ↑under) …
  refine .sum (fun ρ mem => ?_) fun c lt => by rw [h.linesAt_eq both (each c lt), mul_sum, sum_div]
  --> ρ : Multiset ℕ;  mem : ρ ∈ S
  --> ⊢ Lanes (endsOf 2 f g a b (α 0 + ρ) (α 1 + ρ) (β + ρ) (under * factorialOf ρ)) (↑(endsOf 0 f g a b (γ + ρ) (μ + ρ) (δ + ρ) (0 * factorialOf ρ)) + ↑(endsOf 0 f g a b (γ + ρ) (μ + ρ) (δ + ρ) (0 * factorialOf ρ)) / ↑under) (↑(endsOf 0 f g a b (γ + ρ) (μ + ρ) (δ + ρ) (1 * factorialOf ρ)) / ↑under) fun c => … * (endsAt f g a b (α c + ρ) (β + ρ) / ↑(factorialOf ρ)) / ↑under
  obtain ⟨left, right⟩ := (hS ρ).1 mem
  --> left : HasRow f a (γ + ρ);  right : HasRow g b (δ + ρ)
  have own (c lt) := (each c lt ρ).1 mem
  --> own : ∀ c < 2, HasRow f a (α c + ρ) ∧ HasRow g b (β + ρ)
  simp only [endsOf, endsAt, product_ends, product_name, product_dot, hf.lt, hg.lt, reduceIte,
    Nat.reduceLT, lane_dot_eq (h.isRow hf left) (h.isRow hg right), finsum_heads,
    lane_dot_eq (h.isRow hf (own 0 two_pos).1) (h.isRow hg (own 0 two_pos).2), Nat.cast_sum,
    sum_div, ← sum_add_distrib]
  have like (s c lt) := h.likeWords hf ((lefts c lt).add ρ) left s
  --> like : ∀ (s c : ℕ), c < 2 → LikeWords (wordOf f a (α c + ρ) s) (wordOf f a (γ + ρ) s) ∧ row_place (rowOf f a (α c + ρ)) = row_place (rowOf f a (γ + ρ))
  --> ⊢ (long)
  refine .sum (fun s _ => lanes_term (fun c lt => h.isCoded hf (own c lt).1 s) (h.isCoded hg
    (own 0 two_pos).2 s) (like s · · |>.1) (h.likeWords hg (rights.add ρ) right s).1 ?_ ..)
    fun c _ => ?_
  --> s : ℕ;  x✝ : s ∈ range (2 ^ 16 + a)
  --> ⊢ wordOf f a (α 1 + ρ) s ≠ 0 → lane_word (row_start (graph_row (field_heads f) (fieldFind f a (α 1 + ρ))) - row_place (rowOf f a (α 0 + ρ)) (s - a)) = wordOf f a (α 1 + ρ) s
  · rw [(like s 0 two_pos).2, ← (like s 1 one_lt_two).2]
    --> ⊢ wordOf f a (α 1 + ρ) s ≠ 0 → lane_word (… - row_place (rowOf f a (α 1 + ρ)) (s - a)) = wordOf f a (α 1 + ρ) s
    clear * -
    grind only [findWord]
  --> c : ℕ;  x✝ : c < 2
  --> ⊢ (… * ∑ x ∈ range (2 ^ 16 + a), ∑ i ∈ range 2, fieldAt f a (α c + ρ) (2 * x + i) * fieldAt g b (β + ρ) (2 * x + i) / ↑(factorialOf ρ)) / ↑under = ∑ i ∈ range (2 ^ 16 + a), 2 ^ 54 / (↑under * ↑(factorialOf ρ)) * ∑ e ∈ range 2, fieldAt f a (α c + ρ) (2 * i + e) / field_unit f * (fieldAt g b (β + ρ) (2 * i + e) / field_unit g)
  · simp only [sum_div, mul_sum]
    --> ⊢ ∑ x ∈ range (2 ^ 16 + a), ∑ i ∈ range 2, … * (… / ↑(factorialOf ρ)) / ↑under = ∑ x ∈ range (2 ^ 16 + a), ∑ i ∈ range 2, … * (fieldAt f a (α c + ρ) (2 * x + i) / field_unit f * (fieldAt g b (β + ρ) (2 * x + i) / field_unit g))
    exact sum_congr rfl fun _ _ => sum_congr rfl fun _ _ => by ring

end LaneFacts

end Jellium.Flow

end Flow.LaneFacts

section Flow.HandFacts

/-! # The splits of a whole block

All the monomials of a block can be split in the same ways, namely those of its pattern. So the
certificate lists these once, as masks. For each choice of the axes it then just looks up the two
parts in their tensors. The first variable gets both its axes at once, in two lanes.

The two factors are the fields `f` and `2 - f`, of which `f` takes the first variable. A function
can return only one number, so each search tries up to 32 masks, and returns a bit for each. -/

open Numerics Finset

namespace Jellium.Flow

variable {lanes f g a b c d n p q v x y mask axes bit step under unit : ℕ} {l : List ℕ}
  {α β : Multiset ℕ}

/-! ## Two cursors as a list -/

/-- The first `n` variables that two cursors spell. -/
noncomputable def spelling (p q : ℕ) : ℕ → List ℕ
  | 0 => []
  | n + 1 => cursor_top p q :: spelling (cursor_next p q) (min p q) n

@[simp] theorem length_spelling : (spelling p q n).length = n := by
  fun_induction spelling <;> simp [*]

theorem cursor_top_next : cursor_top (cursor_next p q) (min p q) ≤ cursor_top p q := by
  simp only [cursor_top, cursor_next]
  --> ⊢ max (max p q - 1 - cursor_drop (max p q)) (min p q) / 4294967296 ≤ max p q / 4294967296
  omega

theorem sorted_spelling (p q n) : (spelling p q n).Pairwise (· ≥ ·) := by
  rw [← List.isChain_iff_pairwise]
  --> ⊢ List.IsChain (fun x1 x2 => x1 ≥ x2) (spelling p q n)
  fun_induction spelling with
  --> ⊢ List.IsChain (fun x1 x2 => x1 ≥ x2) []
  | case1 => simp
  --> ih : List.IsChain (fun x1 x2 => x1 ≥ x2) (spelling (cursor_next p q) (min p q) n)
  --> ⊢ List.IsChain (fun x1 x2 => x1 ≥ x2) (cursor_top p q :: spelling (cursor_next p q) (min p q) n)
  | case2 p q n ih => exact ih.cons (by cases n <;> simp [spelling, cursor_top_next])

theorem cursor_length_eq : cursor_length c = (spell c).card := by
  fun_induction cursor_length <;> rw [spell] <;> simp [*]

/-- That list is their monomial. With any axes that keep it in order, they still spell it. -/
theorem spelling_eq (card : (spell p + spell q).card = n) : spell p + spell q = spelling p q n ∧
    ∀ axes top, (top :: withAxes (spelling p q n) axes).Pairwise (· ≥ ·) →
      Spells p q axes top (withAxes (spelling p q n) axes) := by
  fun_induction spelling with
  | case1 p q =>
    --> card : (spell p + spell q).card = 0
    --> ⊢ spell p + spell q = ↑[] ∧ ∀ (axes top : ℕ), List.Pairwise (fun x1 x2 => x1 ≥ x2) (top :: withAxes [] axes) → Spells p q axes top ↑(withAxes [] axes)
    exact ⟨Multiset.card_eq_zero.1 card, fun _ _ _ =>
      .nil (Nat.eq_zero_of_not_pos fun pos => by simp [spell_add pos, -Multiset.card_add] at card)⟩
  | case2 p q n ih =>
    --> ih : (spell (cursor_next p q) + spell (min p q)).card = n → spell (cursor_next p q) + spell (min p q) = ↑(spelling (cursor_next p q) (min p q) n) ∧ ∀ (axes top : ℕ), List.Pairwise (fun x1 x2 => x1 ≥ x2) (top :: withAxes (spelling (cursor_next p q) (min p q) n) axes) → Spells (cursor_next p q) (min p q) axes top ↑(withAxes (spelling (cursor_next p q) (min p q) n) axes)
    --> card : (spell p + spell q).card = n.succ
    --> ⊢ spell p + spell q = ↑(cursor_top p q :: spelling (cursor_next p q) (min p q) n) ∧ ∀ (axes top : ℕ), List.Pairwise (fun x1 x2 => x1 ≥ x2) (top :: withAxes (cursor_top p q :: spelling (cursor_next p q) (min p q) n) axes) → Spells p q axes top ↑(withAxes (cursor_top p q :: spelling (cursor_next p q) (min p q) n) axes)
    have pos : 0 < p + q := Nat.pos_of_ne_zero fun zero => by
      --> zero : p + q = 0  ⊢ False
      simp [Nat.add_eq_zero_iff.1 zero] at card
    rw [spell_add pos] at card ⊢
    --> card : (max p q / 4294967296 ::ₘ (spell (max p q - 1 - cursor_drop (max p q)) + spell (min p q))).card = n.succ
    --> ⊢ max p q / 4294967296 ::ₘ (spell (max p q - 1 - cursor_drop (max p q)) + spell (min p q)) = … ∧ …
    obtain ⟨eq, rest⟩ := ih (Nat.succ_injective ((Multiset.card_cons ..).symm.trans card))
    --> eq : spell (cursor_next p q) + spell (min p q) = ↑(spelling (cursor_next p q) (min p q) n)
    --> rest : ∀ (axes top : ℕ), List.Pairwise (fun x1 x2 => x1 ≥ x2) (top :: withAxes (spelling (cursor_next p q) (min p q) n) axes) → Spells (cursor_next p q) (min p q) axes top ↑(withAxes (spelling (cursor_next p q) (min p q) n) axes)
    exact ⟨congrArg (_ ::ₘ ·) eq, fun _ _ sorted =>
      .cons pos rfl (List.rel_of_pairwise_cons sorted (.head _)) (rest _ _ sorted.of_cons)⟩

theorem cursor_ties_eq : cursor_ties p q n = tiesOf (spelling p q n) := by
  fun_induction spelling with rw [cursor_ties]
  --> ⊢ (if 0 < 2 then 0 else 2 * cursor_ties (cursor_next p✝ q✝) (min p✝ q✝) (0 - 1) + if cursor_top (cursor_next p✝ q✝) (min p✝ q✝) = cursor_top p✝ q✝ then 1 else 0) = tiesOf []
  | case1 => rfl
  --> ih : cursor_ties (cursor_next p q) (min p q) n = tiesOf (spelling (cursor_next p q) (min p q) n)
  --> ⊢ (if n.succ < 2 then 0 else 2 * cursor_ties (cursor_next p q) (min p q) (n.succ - 1) + if cursor_top (cursor_next p q) (min p q) = cursor_top p q then 1 else 0) = tiesOf (cursor_top p q :: spelling (cursor_next p q) (min p q) n)
  | case2 p q n ih => cases n <;> simp [ih, spelling, tiesOf]

theorem hand_place_eq :
    hand_place c mask p q n = placeOf 0 (hand c (spelling p q n) mask) := by
  induction n generalizing p q mask with rw [hand_place]
  --> ⊢ (if 0 = 0 then product_place 0 0 else if mask % 2 = c then product_place 0 (cursor_top p q) else hand_place c (mask / 2) (cursor_next p q) (min p q) (0 - 1)) = placeOf 0 ↑(hand c (spelling p q 0) mask)
  | zero => rfl
  | succ n ih =>
    --> ih : ∀ {p q mask : ℕ}, hand_place c mask p q n = placeOf 0 ↑(hand c (spelling p q n) mask)
    --> ⊢ (if n + 1 = 0 then product_place 0 0 else if mask % 2 = c then product_place 0 (cursor_top p q) else hand_place c (mask / 2) (cursor_next p q) (min p q) (n + 1 - 1)) = placeOf 0 ↑(hand c (spelling p q (n + 1)) mask)
    by_cases own : mask % 2 = c <;> simp only [spelling, hand, own, n.add_one_ne_zero, reduceIte]
    --> own : mask % 2 = c
    --> ⊢ product_place 0 (cursor_top p q) = placeOf 0 ↑(cursor_top p q :: hand c (spelling (cursor_next p q) (min p q) n) (mask / 2))
    exacts [by rw [placeOf,
      sup_coe_cons ((sorted_spelling p q (n + 1)).sublist (hand_sublist.cons_cons _))], ih]

theorem DictionaryFacts.hand_number_eq (h : DictionaryFacts) (hd : d < dict_total) :
    hand_number d a c mask p q n = dictFind d a (hand c (spelling p q n) mask) := by
  induction n generalizing p q mask <;> rw [hand_number] <;> by_cases own : mask % 2 = c <;>
    simp [spelling, hand, ← h.find_cons hd, *]

/-! ## The list of splits -/

/-- Both fields can take their parts. -/
abbrev Live (f g : ℕ) (α β : Multiset ℕ) : Prop := (Takes 0 f α ∧ Takes 0 g β) ∧ β ≠ 0

/-- The ways to deal a list out to `α` and `β` that start with the `mask`, as a polynomial. -/
noncomputable def choices (f g : ℕ) (l : List ℕ) (α β : Multiset ℕ) (mask bit step : ℕ) : ℕ :=
  ∑ i ∈ range (2 ^ min l.length 5),
    letI whole := mask + 2 ^ (l.length - 5) * i
    if Live f g (α + hand 1 l whole) (β + hand 0 l whole) then bit * step ^ i else 0

/-- The last five variables may go to either side, and the mask decides the others. -/
theorem choices_cons (lt : mask < 2 ^ (l.length + 1 - 5)) :
    choices f g (v :: l) α β mask bit step =
    letI free := l.length < 5
    letI rest (c α β bit) := if free ∨ mask % 2 = c
      then choices f g l α β (mask / 2) bit (if free then step * step else step) else 0
    rest 1 (v ::ₘ α) β (if free then bit * step else bit) + rest 0 α (v ::ₘ β) bit := by
  simp only [choices, List.length_cons, Multiset.cons_add, ← Multiset.add_cons, Multiset.cons_coe]
  obtain free | fixed := lt_or_ge l.length 5
  --> free : l.length < 5  ⊢ (long)
  · rw [Nat.sub_eq_zero_of_le free, min_eq_left free] at *
    --> lt : mask < 2 ^ 0  ⊢ (long)
    simp [Nat.lt_one_iff.1 lt, free, free.le, sum_masks, hand, sum_add_distrib, pow_succ' step,
      pow_mul, mul_assoc]
  --> fixed : 5 ≤ l.length  ⊢ (long)
  · simp only [Nat.sub_add_comm fixed, min_eq_right (Nat.le_succ_of_le fixed)]
    obtain bit | bit := mask.mod_two_eq_zero_or_one <;>
      simp [fixed, fixed.not_gt, hand, pow_succ' 2 (_ - _), mul_assoc, Nat.add_mul_div_left, bit]

namespace FieldFacts

variable (h : FieldFacts) (hf : f < field_count)
include h hf

theorem takes_tail (low : ∀ u ∈ α, v ≤ u) (takes : Takes 0 f (v ::ₘ α)) : Takes 0 f α :=
  ((placeOf_cons low).2 f).trans_lt ((h.dict (h.dict_lt hf) _).right (μ := {v}) takes)

/-- One search finds all the `choices`, and may stop as soon as a field can't take its part. -/
theorem hand_set_eq (hg : g < field_count) (some : α ≠ 0) (lt : mask < 2 ^ (n - 5))
    (left : ∀ u ∈ α, cursor_top p q ≤ u) (right : ∀ u ∈ β, cursor_top p q ≤ u) :
    choices f g (spelling p q n) α β mask bit step =
      if Takes 0 f α ∧ Takes 0 g β then
        if n = 0 then if β = 0 then 0 else bit
        else hand_set (field_lines f) (field_lines g) mask bit step (placeOf 0 α)
          (placeOf 0 β) (numberOf 0 f α) (numberOf 0 g β) p q (n - 1)
      else 0 := by
  induction n generalizing α β mask bit step p q with
  --> lt : mask < 2 ^ (0 - 5)
  --> ⊢ choices f g (spelling p q 0) α β mask bit step = if Takes 0 f α ∧ Takes 0 g β then if 0 = 0 then if β = 0 then 0 else bit else hand_set (field_lines f) (field_lines g) mask bit step (placeOf 0 α) (placeOf 0 β) (numberOf 0 f α) (numberOf 0 g β) p q (0 - 1) else 0
  | zero => simp [choices, spelling, hand, Live, ite_and (_ ∧ _), -not_and]
  | succ n ih => ?_
  --> ih : ∀ {p q mask bit step : ℕ} {α β : Multiset ℕ}, α ≠ 0 → mask < 2 ^ (n - 5) → (∀ u ∈ α, cursor_top p q ≤ u) → (∀ u ∈ β, cursor_top p q ≤ u) → choices f g (spelling p q n) α β mask bit step = if Takes 0 f α ∧ Takes 0 g β then if n = 0 then if β = 0 then 0 else bit else hand_set (field_lines f) (field_lines g) mask bit step (placeOf 0 α) (placeOf 0 β) (numberOf 0 f α) (numberOf 0 g β) p q (n - 1) else 0
  --> lt : mask < 2 ^ (n + 1 - 5)
  --> ⊢ choices f g (spelling p q (n + 1)) α β mask bit step = if Takes 0 f α ∧ Takes 0 g β then if n + 1 = 0 then if β = 0 then 0 else bit else hand_set (field_lines f) (field_lines g) mask bit step (placeOf 0 α) (placeOf 0 β) (numberOf 0 f α) (numberOf 0 g β) p q (n + 1 - 1) else 0
  have lower {α : Multiset ℕ} (low : ∀ u ∈ α, cursor_top p q ≤ u) (u mem) :=
    cursor_top_next.trans (low u mem)
  --> lower : ∀ {α : Multiset ℕ}, (∀ u ∈ α, cursor_top p q ≤ u) → ∀ u ∈ α, cursor_top (cursor_next p q) (min p q) ≤ u
  have longer {α} (low) := @lower (_ ::ₘ α) (Multiset.forall_mem_cons.2 ⟨le_rfl, low⟩)
  --> longer : ∀ {α : Multiset ℕ}, (∀ x ∈ α, cursor_top p q ≤ x) → ∀ u ∈ cursor_top p q ::ₘ α, cursor_top (cursor_next p q) (min p q) ≤ u
  have half : mask / 2 < 2 ^ (n - 5) := Nat.div_lt_of_lt_mul <|
    pow_succ' 2 _ ▸ lt.trans_le (Nat.pow_le_pow_right two_pos (by omega))
  have stepα := h.lines_step (kind := 0) hf left
  --> stepα : graph_step (field_lines f) (numberOf 0 f α) (cursor_top p q - 2 * placeOf 0 (cursor_top p q ::ₘ α)) = if Takes 0 f (cursor_top p q ::ₘ α) then numberOf 0 f (cursor_top p q ::ₘ α) else 0
  have place := (ite_eq_right some).symm.trans (placeOf_cons (kind := 0) left).1
  --> place : placeOf 0 α = placeOf 0 (cursor_top p q ::ₘ α)
  nth_rw 1 [← place] at stepα
  --> stepα : graph_step (field_lines f) (numberOf 0 f α) (cursor_top p q - 2 * placeOf 0 α) = …
  rw [ite_eq_right n.add_one_ne_zero, Nat.add_sub_cancel, hand_set, spelling,
    choices_cons (by simpa using lt), ite_add_zero]
  simp only [ih Multiset.cons_ne_zero half (longer left) (lower right),
    ih some half (lower left) (longer right), length_spelling, h.find_eq_zero, h.dict_lt hg,
    (placeOf_cons right).1, stepα, h.lines_step hg right]
  congr 1 <;> [by_cases free : n < 5 ∨ mask % 2 = 1; by_cases free : n < 5 ∨ mask % 2 = 0] <;>
    simp only [free, reduceIte, ite_self] <;>
      [by_cases row : Takes 0 f (cursor_top p q ::ₘ α);
        by_cases row : Takes 0 g (cursor_top p q ::ₘ β)] <;>
      simp [row, h.takes_tail hf left, h.takes_tail hg right, h.find_eq_zero, h.dict_lt, hf, hg,
        -not_lt]
  --> free : n < 5 ∨ mask % 2 = 1;  row : Takes 0 f (cursor_top p q ::ₘ α)  ⊢ (long)
  rw [place]

/-- **The certificate lists the splits** in which `f` takes the first variable. -/
theorem sum_choices (hg : g < 4) (long : 2 ≤ n)
    (spelt : spelling p q n = v :: l) (F : ℕ → ℕ) :
    ∑ w ∈ range (2 ^ (n - 6)), (letI set := hand_choices f g w p q n
      ∑ k ∈ range (mask_size set), F (w + 2 ^ (n - 6) * mask_member set k)) =
    ∑ mask ∈ range (2 ^ l.length),
      if Live f g (v ::ₘ hand 1 l mask) (hand 0 l mask) then F mask else 0 := by
  obtain ⟨n, rfl⟩ := Nat.exists_eq_add_of_le' long
  --> long : 2 ≤ n + 2;  spelt : spelling p q (n + 2) = v :: l
  --> ⊢ ∑ w ∈ range (2 ^ (n + 2 - 6)), ∑ k ∈ range (mask_size (hand_choices f g w p q (n + 2))), F (w + 2 ^ (n + 2 - 6) * mask_member (hand_choices f g w p q (n + 2)) k) = …
  obtain ⟨rfl, rfl⟩ : cursor_top p q = v ∧ spelling _ _ (n + 1) = l := List.cons.inj spelt
  --> spelt : spelling p q (n + 2) = cursor_top p q :: spelling (cursor_next p q) (min p q) (n + 1)
  --> ⊢ … = ∑ mask ∈ range (2 ^ (spelling (cursor_next p q) (min p q) (n + 1)).length), if Live f g (cursor_top p q ::ₘ ↑(hand 1 (spelling (cursor_next p q) (min p q) (n + 1)) mask)) ↑(hand 0 (spelling (cursor_next p q) (min p q) (n + 1)) mask) then F mask else 0
  rw [length_spelling, show 2 ^ (n + 1) = 2 ^ (n + 2 - 6) * 2 ^ min (n + 1) 5 by
    rw [← pow_add]; congr 1; omega, sum_range_mul, sum_comm (s := range (2 ^ min _ _))]
  --> ⊢ … = ∑ y ∈ range (2 ^ (n + 2 - 6)), ∑ x ∈ range (2 ^ min (n + 1) 5), if Live f g (cursor_top p q ::ₘ ↑(hand 1 … (2 ^ (n + 2 - 6) * x + y))) ↑(hand 0 … (2 ^ (n + 2 - 6) * x + y)) then F (2 ^ (n + 2 - 6) * x + y) else 0
  refine sum_congr rfl fun w lt => ?_
  --> w : ℕ;  lt : w ∈ range (2 ^ (n + 2 - 6))
  --> ⊢ … = ∑ x ∈ range (2 ^ min (n + 1) 5), if Live f g (cursor_top p q ::ₘ ↑(hand 1 … (2 ^ (n + 2 - 6) * x + w))) ↑(hand 0 … (2 ^ (n + 2 - 6) * x + w)) then F (2 ^ (n + 2 - 6) * x + w) else 0
  simp only [add_comm _ w]
  --> ⊢ … = ∑ x ∈ range (2 ^ min (n + 1) 5), if Live f g (cursor_top p q ::ₘ ↑(hand 1 … (w + 2 ^ (n + 2 - 6) * x))) ↑(hand 0 … (w + 2 ^ (n + 2 - 6) * x)) then F (w + 2 ^ (n + 2 - 6) * x) else 0
  refine sum_mask_member _ (F <| w + _ * ·) ?_
  --> ⊢ hand_choices f g w p q (n + 2) = ∑ i ∈ range (2 ^ min (n + 1) 5), if Live f g (cursor_top p q ::ₘ ↑(hand 1 … (w + 2 ^ (n + 2 - 6) * i))) ↑(hand 0 … (w + 2 ^ (n + 2 - 6) * i)) then 2 ^ i else 0
  have all := h.hand_set_eq (α := {cursor_top p q}) (β := 0) (n := n + 1) (mask := w) (bit := 1)
    (step := 2) hf (lt_fields hg) (by simp) (by simpa using lt) (by simpa using cursor_top_next) (by
      --> ⊢ ∀ u ∈ 0, cursor_top (cursor_next p q) (min p q) ≤ u
      simp)
  --> all : choices f g (spelling (cursor_next p q) (min p q) (n + 1)) {cursor_top p q} 0 w 1 2 = if Takes 0 f {cursor_top p q} ∧ Takes 0 g 0 then if n + 1 = 0 then if 0 = 0 then 0 else 1 else hand_set (field_lines f) (field_lines g) w 1 2 (placeOf 0 {cursor_top p q}) (placeOf 0 0) (numberOf 0 f {cursor_top p q}) (numberOf 0 g 0) (cursor_next p q) (min p q) (n + 1 - 1) else 0
  have step := h.lines_step (kind := 0) (α := 0) (v := cursor_top p q) hf (by simp)
  --> step : graph_step (field_lines f) (numberOf 0 f 0) (cursor_top p q - 2 * placeOf 0 (cursor_top p q ::ₘ 0)) = if Takes 0 f (cursor_top p q ::ₘ 0) then numberOf 0 f (cursor_top p q ::ₘ 0) else 0
  refine .trans ?_ (all.symm.trans (by simp [choices]))
  --> ⊢ hand_choices f g w p q (n + 2) = if Takes 0 f {cursor_top p q} ∧ Takes 0 g 0 then if n + 1 = 0 then if 0 = 0 then 0 else 1 else hand_set (field_lines f) (field_lines g) w 1 2 (placeOf 0 {cursor_top p q}) (placeOf 0 0) (numberOf 0 f {cursor_top p q}) (numberOf 0 g 0) (cursor_next p q) (min p q) (n + 1 - 1) else 0
  simp only [h.hasRow_zero hg, and_true, numberOf, readWord_zero, Multiset.cons_zero, placeOf,
    Multiset.sup_singleton, hand_choices] at step ⊢
  --> step : graph_step (field_lines f) 0 (cursor_top p q - 2 * product_place 0 (cursor_top p q)) = if Takes 0 f {cursor_top p q} then fieldFind f (product_place 0 (cursor_top p q)) {cursor_top p q} else 0
  --> ⊢ (long)
  split_ifs at step with row <;> simp [step, row, h.find_eq_zero (h.dict_lt hf)]

end FieldFacts

/-! ## The sum over the splits -/

theorem mask_under_eq {ties} : mask_under ties mask = mask_factorial ties mask := by
  fun_induction mask_under <;> grind only [mask_factorial, short_under]

/-- The two halves of this word number the components that go to the two hands. -/
theorem mask_both_eq (lt : 2 * mask_axes 1 mask axes < 2 ^ 32) :
    mask_both mask axes = 2 * mask_axes 1 mask axes + 0x100000000 * mask_axes 0 mask axes := by
  fun_induction mask_both <;> grind only [mask_axes, short_both]

/-- The certificate finds a slot that two rows have in common, or else returns zero. -/
theorem common_head_spec (left : IsRow step_word x) (right : IsRow step_word y) :
    letI Both (s) := findWord step_word x (s - a) ≠ 0 ∧ findWord step_word y (s - b) ≠ 0
    Both (common_head x y a b) ∨ common_head x y a b = 0 ∧ ∀ s, ¬Both s := by
  have search {x y a b} (row : IsRow step_word x) :
      letI Both (s) := findWord step_word x (s - a) ≠ 0 ∧ findWord step_word y (s - b) ≠ 0
      ∀ n ≤ row_length x,
        (∀ s, Both s → ∃ i < n, step_word (row_start x - i) = findWord step_word x (s - a)) →
        Both (row_common x y a b n) ∨ row_common x y a b n = 0 ∧ ∀ s, ¬Both s := by
    intro n le early
    --> n : ℕ;  le : n ≤ row_length x
    --> early : ∀ (s : ℕ), (fun s => findWord step_word x (s - a) ≠ 0 ∧ findWord step_word y (s - b) ≠ 0) s → ∃ i < n, step_word (row_start x - i) = findWord step_word x (s - a)
    induction n with rw [row_common]
    --> le : 0 ≤ row_length x;  early : ∀ (s : ℕ), … → ∃ i < 0, …
    --> ⊢ … (if 0 = 0 then 0 else if row_word x (0 - 1) ≠ 0 ∧ row_find y (word_slot (row_word x (0 - 1)) + a - b) ≠ 0 then word_slot (row_word x (0 - 1)) + a else row_common x y a b (0 - 1)) ∨ (if 0 = 0 then 0 else if row_word x (0 - 1) ≠ 0 ∧ row_find y (word_slot (row_word x (0 - 1)) + a - b) ≠ 0 then word_slot (row_word x (0 - 1)) + a else row_common x y a b (0 - 1)) = 0 ∧ …
    | zero => exact .inr ⟨rfl, fun s both => by simpa using early s both⟩
    | succ n ih =>
      --> ih : n ≤ row_length x → (∀ (s : ℕ), (fun s => findWord step_word x (s - a) ≠ 0 ∧ findWord step_word y (s - b) ≠ 0) s → ∃ i < n, step_word (row_start x - i) = findWord step_word x (s - a)) → (fun s => findWord step_word x (s - a) ≠ 0 ∧ findWord step_word y (s - b) ≠ 0) (row_common x y a b n) ∨ row_common x y a b n = 0 ∧ ∀ (s : ℕ), ¬(fun s => findWord step_word x (s - a) ≠ 0 ∧ findWord step_word y (s - b) ≠ 0) s
      --> le : n + 1 ≤ row_length x;  early : ∀ (s : ℕ), … → ∃ i < n + 1, …
      --> ⊢ … (if n + 1 = 0 then 0 else if row_word x (n + 1 - 1) ≠ 0 ∧ row_find y (word_slot (row_word x (n + 1 - 1)) + a - b) ≠ 0 then word_slot (row_word x (n + 1 - 1)) + a else row_common x y a b (n + 1 - 1)) ∨ (if n + 1 = 0 then 0 else if row_word x (n + 1 - 1) ≠ 0 ∧ row_find y (word_slot (row_word x (n + 1 - 1)) + a - b) ≠ 0 then word_slot (row_word x (n + 1 - 1)) + a else row_common x y a b (n + 1 - 1)) = 0 ∧ …
      rw [ite_eq_right n.add_one_ne_zero, Nat.add_sub_cancel, row_word, row_find_eq]
      --> ⊢ … (if step_word (row_start x - n) ≠ 0 ∧ findWord step_word y (word_slot (step_word (row_start x - n)) + a - b) ≠ 0 then word_slot (step_word (row_start x - n)) + a else row_common x y a b n) ∨ (if step_word (row_start x - n) ≠ 0 ∧ findWord step_word y (word_slot (step_word (row_start x - n)) + a - b) ≠ 0 then word_slot (step_word (row_start x - n)) + a else row_common x y a b n) = 0 ∧ …
      split_ifs with found
      --> found : step_word (row_start x - n) ≠ 0 ∧ findWord step_word y (word_slot (step_word (row_start x - n)) + a - b) ≠ 0
      --> ⊢ … (… + a) ∨ … = 0 ∧ …
      · exact .inl (by simpa only [Nat.add_sub_cancel, row.find_word le found.1])
      --> found : ¬(step_word (row_start x - n) ≠ 0 ∧ findWord step_word y (word_slot (step_word (row_start x - n)) + a - b) ≠ 0)
      --> ⊢ … (row_common x y a b n) ∨ row_common x y a b n = 0 ∧ …
      · exact ih (by omega) fun s both => (early s both).imp (by grind only [row.slot_add both.1])
  unfold common_head
  --> ⊢ … (if x < y then row_common x y a b (row_length x) else row_common y x b a (row_length y)) ∨ (if x < y then row_common x y a b (row_length x) else row_common y x b a (row_length y)) = 0 ∧ …
  split_ifs
  --> h✝ : x < y  ⊢ … (row_common x y a b (row_length x)) ∨ row_common x y a b (row_length x) = 0 ∧ …
  · exact search left _ le_rfl fun _ both => (of_findWord both.1).2
  --> h✝ : ¬x < y  ⊢ … (row_common y x b a (row_length y)) ∨ row_common y x b a (row_length y) = 0 ∧ …
  · exact (search right _ le_rfl fun _ both => (of_findWord both.1).2).imp And.symm
      (.imp_right fun none s both => none s both.symm)

theorem common_head_ne_zero : common_head (graph_row f x) (graph_row g y) a b ≠ 0 ↔
    ∃ s, graph_step f x (2 * s - 2 * a) ≠ 0 ∧ graph_step g y (2 * s - 2 * b) ≠ 0 := by
  simp only [Ne, graph_step_eq_zero]
  --> ⊢ ¬… = 0 ↔ ∃ s, ¬findWord step_word (graph_row f x) (s - a) = 0 ∧ ¬findWord step_word (graph_row g y) (s - b) = 0
  exact (common_head_spec (isRow_graph _ _) (isRow_graph _ _)).elim
    (fun both => iff_of_true ((isRow_graph _ _).slot_add both.1).2.ne_bot ⟨_, both⟩)
    fun none => iff_of_false (· none.1) (not_exists.2 none.2)

theorem sup_pattern : (α.map pairs.slot).sup / 2 = α.sup / 2 := by
  induction α using Multiset.induction <;>
    grind [Multiset.map_zero, Multiset.map_cons, Multiset.sup_cons, pairs_slot]

/-- A pattern has the same place as its monomials. -/
theorem of_pattern (eq : α.map pairs.slot = β) : placeOf 0 α = placeOf 0 β ∧ (α = 0 ↔ β = 0) := by
  simp [← eq, placeOf, product_place, sup_pattern, -pairs_slot]

theorem IsFine.other (h : IsFine f) : IsFine (2 - f) := h.symm.imp (by omega) (by omega)

/-- The certificate's diagrams, if `f` takes `α` and either variable of the slot `v`, and the other
field takes `β`. -/
noncomputable def splitLines (lanes f v : ℕ) (α β : Multiset ℕ) (under : ℕ) : ℕ :=
  letI A := v ::ₘ α.map pairs.slot
  letI B := β.map pairs.slot
  if Live (f + 1) (2 - f + 1) A B
  then linesOf lanes f (2 - f) (placeOf 0 A) (placeOf 0 B) (v ::ₘ α) ((v + 1) ::ₘ α) β under else 0

/-- Their sum over the splits of a list with those ties, each divided by its factorial and the
`unit`. -/
noncomputable def sideTotal (lanes f v : ℕ) (l : List ℕ) (ties unit : ℕ) : ℕ :=
  ∑ mask ∈ range (2 ^ l.length),
    letI under := unit * mask_factorial ties mask
    if under < unit then 0 else splitLines lanes f v (hand 1 l mask) (hand 0 l mask) under

theorem IsPattern.map_hand (h : IsPattern l) (lt : axes < 2 ^ l.length) (c mask) :
    Multiset.map pairs.slot (hand c (withAxes l axes) mask) = hand c l mask := by
  rw [(hand_withAxes lt).1, (h.sublist hand_sublist).map_slot]

theorem map_sibling (even : v % 2 = 0) (c) (lt : c < 2) :
    ((v + c) ::ₘ α).map pairs.slot = v ::ₘ α.map pairs.slot := by
  rw [Multiset.map_cons, show pairs.slot (v + c) = v by grind only [pairs_slot]]

namespace LaneFacts

variable (h : LaneFacts) (hf : IsFine f)
include h hf

/-- Two monomials can have lines only if their patterns can. -/
theorem hand_diagrams_eq {γ A B i j} (few : lanes < 3) (hα : α.map pairs.slot = A)
    (hβ : β.map pairs.slot = B) (lt : i < 2 ^ 32)
    (first : tensor_number i = fieldFind f a α ∧ tensor_row i = rowOf f a α)
    (second : tensor_number (i + 1) = fieldFind f a γ ∧ tensor_row (i + 1) = rowOf f a γ)
    (other : tensor_number j = fieldFind (2 - f) b β ∧ tensor_row j = rowOf (2 - f) b β) :
    hand_diagrams lanes f a (hand_linked f a b (fieldFind (f + 1) a A) (fieldFind (2 - f + 1) b B))
      (i + 0x100000000 * j) under = linesOf lanes f (2 - f) a b α γ β under := by
  have halves :
      (i + 0x100000000 * j) % 0x100000000 = i ∧ (i + 0x100000000 * j) / 0x100000000 = j := by
    omega
  have linked (s) : (2 * b + min 1 s) / 2 = b ∧ ((2 * b + min 1 s) % 2 = 0 ↔ s = 0) := by omega
  have step {f a α v} (hf : IsFine f)
      (ne : graph_step (field_lines f) (fieldFind f a α) (v - 2 * a) ≠ 0) :
      graph_step (field_lines (f + 1)) (fieldFind (f + 1) a (α.map pairs.slot))
        (pairs.slot v - 2 * a) ≠ 0 :=
    (h.step_find_ne_zero (h.dict_lt (lt_fields hf.succ_lt))).2 <| α.map_cons pairs.slot v ▸
      (h.hasRow_iff hf).1 ((h.step_find_ne_zero (h.dict_lt (lt_fields hf.lt))).1 ne)
  simp only [hand_diagrams, hand_linked, halves, linked, first, second, other, linesOf,
    product_diagrams_eq, product_ends, product_name, product_dot, hf.lt, hf.other.lt, few, ite_true]
  refine congrArg _ (ite_eq_right_iff.2 fun none => .symm <| product_lines_eq.trans <|
    sum_eq_zero fun v _ => ite_eq_left (.inr ?_))
  --> none : common_head (graph_row (field_lines (f + 1)) (fieldFind (f + 1) a A)) (graph_row (field_lines (2 - f + 1)) (fieldFind (2 - f + 1) b B)) a b = 0
  --> v : ℕ;  x✝ : v ∈ range (2 * (262144 + a) + 1)
  --> ⊢ graph_step (field_lines f) (fieldFind f a α) (v - 2 * a) = 0 ∨ graph_step (field_lines (2 - f)) (fieldFind (2 - f) b β) (v - 2 * b) = 0
  by_contra! both
  --> both : graph_step (field_lines f) (fieldFind f a α) (v - 2 * a) ≠ 0 ∧ graph_step (field_lines (2 - f)) (fieldFind (2 - f) b β) (v - 2 * b) ≠ 0
  --> ⊢ False
  exact common_head_ne_zero.2 ⟨_, hα ▸ step hf both.1, hβ ▸ step hf.other both.2⟩ none

/-- The certificate finds the two parts in their tensors. -/
theorem splitLines_eq (few : lanes < 3) (spelt : spelling p q n = v :: l)
    (pattern : IsPattern (v :: l)) (lt : axes < 2 ^ l.length) :
    letI x := hand_pattern f 1 (2 * mask + 1) p q n
    letI y := hand_pattern (2 - f) 0 (2 * mask + 1) p q n
    letI a := product_place 0 v
    splitLines lanes f v (hand 1 (withAxes l axes) mask) (hand 0 (withAxes l axes) mask) under =
      if Live (f + 1) (2 - f + 1) (v ::ₘ hand 1 l mask) (hand 0 l mask)
      then hand_diagrams lanes f a (hand_linked f a (hand_place 0 (2 * mask + 1) p q n) x y)
        (hand_tensors f x y + mask_both mask axes) under else 0 := by
  simp only [splitLines, pattern.tail.map_hand lt]
  --> ⊢ (if … then linesOf lanes f (2 - f) (placeOf 0 (v ::ₘ ↑(hand 1 l mask))) (placeOf 0 ↑(hand 0 l mask)) (v ::ₘ ↑(hand 1 (withAxes l axes) mask)) ((v + 1) ::ₘ ↑(hand 1 (withAxes l axes) mask)) (↑(hand 0 (withAxes l axes) mask)) under else 0) = if Live (f + 1) (2 - f + 1) (v ::ₘ ↑(hand 1 l mask)) ↑(hand 0 l mask) then … else 0
  refine if_ctx_congr .rfl (fun live => ?_) fun _ => rfl
  --> live : Live (f + 1) (2 - f + 1) (v ::ₘ ↑(hand 1 l mask)) ↑(hand 0 l mask)  ⊢ (long)
  have own := pattern.sublist ((@hand_sublist 1 mask l).cons_cons v)
  --> own : IsPattern (v :: hand 1 l mask)  ⊢ (long)
  have other := pattern.tail.sublist (@hand_sublist 0 mask l)
  --> other : IsPattern (hand 0 l mask)  ⊢ (long)
  have parts (c) := hand_withAxes (c := c) (mask := mask) lt
  --> parts : ∀ (c : ℕ), hand c (withAxes l axes) mask = withAxes (hand c l mask) (mask_axes c mask axes) ∧ mask_axes c mask axes < 2 ^ (hand c l mask).length
  --> ⊢ (long)
  have left (c) (lt : c < 2) := h.tensor_eq (axes := 2 * mask_axes 1 mask axes + c) hf own.sorted
    live.1.1 (by grind only [List.length_cons, (parts 1).2])
  have short := (left 0 two_pos).2.2.1
  --> short : tensor_place f (fieldFind (f + 1) (placeOf 0 (v ::ₘ ↑(hand 1 l mask))) ↑(v :: hand 1 l mask)) + (2 * mask_axes 1 mask axes + 0) < 2 ^ 32
  --> ⊢ (long)
  have eq := h.hand_diagrams_eq (under := under) hf few own.map_slot other.map_slot short
    ((left 0 two_pos).imp_right (·.2.2)) ((left 1 one_lt_two).imp_right (·.2.2))
    ((h.tensor_eq hf.other other.sorted live.1.2 (parts 0).2).imp_right (·.2.2))
  have place : product_place 0 v = placeOf 0 (v :: hand 1 l mask) := by
    rw [placeOf, sup_coe_cons own.sorted]
  rw [place, hand_tensors, mask_both_eq (le_add_self.trans_lt short), add_add_add_comm, ← mul_add]
  --> ⊢ … = hand_diagrams lanes f (placeOf 0 ↑(v :: hand 1 l mask)) (hand_linked f (placeOf 0 ↑(v :: hand 1 l mask)) (hand_place 0 (2 * mask + 1) p q n) … …) (tensor_place f … + 2 * mask_axes 1 mask axes + 4294967296 * (tensor_place (2 - f) … + mask_axes 0 mask axes)) under
  simpa [hand_pattern, hand_place_eq, h.hand_number_eq, h.dict_lt, lt_fields hf.succ_lt,
    lt_fields hf.other.succ_lt, spelt, hand, parts, withAxes] using eq.symm

/-- The two lanes of one split. Their bias depends only on the patterns. -/
theorem lanes_split (even : v % 2 = 0) :
    letI bias := splitLines 0 f v (α.map pairs.slot) (β.map pairs.slot)
    Lanes (splitLines 2 f v α β under) (bias 0 + bias 0 / under) (bias 1 / under) fun c =>
      2 ^ 14 / product_unit 0 2 * (pairJet f (2 - f) ((v + c) ::ₘ α) β / under) := by
  have twice (μ : Multiset ℕ) : (μ.map pairs.slot).map pairs.slot = μ.map pairs.slot := by simp
  have first (α) : (v ::ₘ α).map pairs.slot = _ := map_sibling even 0 two_pos
  --> first : ∀ (α : Multiset ℕ), Multiset.map pairs.slot (v ::ₘ α) = v ::ₘ Multiset.map pairs.slot α
  have same {α} := map_sibling (α := α) even
  --> same : ∀ {α : Multiset ℕ}, ∀ c < 2, Multiset.map pairs.slot ((v + c) ::ₘ α) = v ::ₘ Multiset.map pairs.slot α
  have left (c lt) := (of_pattern (@same α c lt)).1
  --> left : ∀ c < 2, placeOf 0 ((v + c) ::ₘ α) = placeOf 0 (v ::ₘ Multiset.map pairs.slot α)
  have right := of_pattern (α := β) rfl
  --> right : placeOf 0 β = placeOf 0 (Multiset.map pairs.slot β) ∧ (β = 0 ↔ Multiset.map pairs.slot β = 0)
  simp only [splitLines, twice]
  split_ifs with live
  --> live : Live (f + 1) (2 - f + 1) (v ::ₘ Multiset.map pairs.slot α) (Multiset.map pairs.slot β)
  --> ⊢ (long)
  · refine (h.lanes_lines (α := fun c => (v + c) ::ₘ α) hf hf.other ?_ ?_ ?_ ?_).congr
      fun c lt => ?_
    --> ⊢ HasRow f (placeOf 0 (v ::ₘ Multiset.map pairs.slot α)) (v ::ₘ Multiset.map pairs.slot α) ∧ HasRow (2 - f) (placeOf 0 (Multiset.map pairs.slot β)) (Multiset.map pairs.slot β)
    iterate 4 simp +contextual only [Alike, h.hasRow_iff hf, h.hasRow_iff hf.other, first, same,
      twice, live.1, one_lt_two, and_self, implies_true]
    --> c : ℕ;  lt : c < 2
    --> ⊢ 2 ^ 54 / (field_unit f * field_unit (2 - f)) * linesAt f (2 - f) (placeOf 0 (v ::ₘ Multiset.map pairs.slot α)) (placeOf 0 (Multiset.map pairs.slot β)) ((v + c) ::ₘ α) β / ↑under = …
    rw [pairJet, ite_eq_right (by simp [right.2.not.2 live.2]), placeOf_headed hf.lt,
      placeOf_headed hf.lt, left c lt, right.1, product_unit]
    --> ⊢ … = 2 ^ 14 / (field_unit 0 * field_unit 2 / 1099511627776) * (linesAt f (2 - f) (placeOf 0 (v ::ₘ Multiset.map pairs.slot α)) (placeOf 0 (Multiset.map pairs.slot β)) ((v + c) ::ₘ α) β / ↑under)
    obtain rfl | rfl := hf <;> ring
  --> live : ¬Live (f + 1) (2 - f + 1) (v ::ₘ Multiset.map pairs.slot α) (Multiset.map pairs.slot β)
  --> ⊢ Lanes 0 (↑0 + ↑0 / ↑under) (↑0 / ↑under) …
  refine .zero (by simp) fun c lt => ?_
  --> c : ℕ;  lt : c < 2  ⊢ 2 ^ 14 / product_unit 0 2 * (pairJet f (2 - f) ((v + c) ::ₘ α) β / ↑under) = 0
  suffices pairJet f (2 - f) ((v + c) ::ₘ α) β = 0 by simp [this]
  refine by_contra fun ne => live ⟨?_, fun none => ne (ite_eq_left ⟨hf.lt, .inr (right.2.2 none)⟩)⟩
  --> ne : ¬pairJet f (2 - f) ((v + c) ::ₘ α) β = 0
  --> ⊢ Takes 0 (f + 1) (v ::ₘ Multiset.map pairs.slot α) ∧ Takes 0 (2 - f + 1) (Multiset.map pairs.slot β)
  simpa only [Takes, h.hasRow_iff hf, h.hasRow_iff hf.other, placeOf_headed hf.lt, same c lt,
    left c lt, right] using h.of_pairJet (.of_lt hf.lt hf.other.lt) ne

/-- **Two siblings' sums over the splits** in which `f` takes the first variable. -/
theorem lanes_side (pattern : IsPattern (v :: l)) (lt : axes < 2 ^ l.length)
    (ne : mask_factorial (tiesOf l) axes ≠ 0) :
    letI step : ℕ := mask_factorial (tiesOf l) axes * unit
    letI bias := sideTotal 0 f v l 0
    Lanes (sideTotal 2 f v (withAxes l axes) (mask_ties (tiesOf l) axes) unit)
      (bias 0 + bias 0 / step) (bias 1 / step) fun c => 2 ^ 14 / product_unit 0 2 *
      leibniz (fun α => pairJet f (2 - f) ((v + c) ::ₘ α)) (withAxes l axes) / step := by
  obtain ⟨sorted, weight⟩ := pattern.tail.of_factorial ne
  --> sorted : List.Pairwise (fun x1 x2 => x1 ≥ x2) (withAxes l axes)
  --> weight : lineWeight ↑(withAxes l axes) = (↑(mask_factorial (tiesOf l) axes))⁻¹
  simp only [sideTotal, mask_factorial_zero, mul_one, lt_irrefl, ite_false,
    ← pattern.tail.map_hand lt, ← pattern.tail.tiesOf_withAxes,
    ← length_withAxes (l := l) (axes := axes)]
  generalize withAxes l axes = k at *
  --> k : List ℕ;  sorted : List.Pairwise (fun x1 x2 => x1 ≥ x2) k
  --> weight : lineWeight ↑k = (↑(mask_factorial (tiesOf l) axes))⁻¹  ⊢ (long)
  have sum (G : Multiset ℕ → Multiset ℕ → ℝ) :
      leibniz G k / (mask_factorial (tiesOf l) axes * unit : ℕ) = ∑ mask ∈ range (2 ^ k.length),
        G (hand 1 k mask) (hand 0 k mask) / (unit * mask_factorial (tiesOf k) mask : ℕ) := by
    simp only [mul_comm unit, Nat.cast_mul, ← div_div, ← sum_div,
      ← lineWeight_mul_leibniz_eq sorted, weight, inv_mul_eq_div]
  have biases (n) := sum fun α β => splitLines 0 f v (α.map pairs.slot) (β.map pairs.slot) n
  --> biases : ∀ (n : ℕ), leibniz (fun α β => ↑(splitLines 0 f v (Multiset.map pairs.slot α) (Multiset.map pairs.slot β) n)) ↑k / ↑(mask_factorial (tiesOf l) axes * unit) = ∑ mask ∈ range (2 ^ k.length), ↑(splitLines 0 f v (Multiset.map pairs.slot ↑(hand 1 k mask)) (Multiset.map pairs.slot ↑(hand 0 k mask)) n) / ↑(unit * mask_factorial (tiesOf k) mask)
  --> ⊢ (long)
  simp only [leibniz_eq_sum] at biases
  --> biases : ∀ (n : ℕ), (∑ mask ∈ range (2 ^ k.length), …) / ↑(mask_factorial (tiesOf l) axes * unit) = ∑ mask ∈ range (2 ^ k.length), ↑(splitLines 0 f v (Multiset.map pairs.slot ↑(hand 1 k mask)) (Multiset.map pairs.slot ↑(hand 0 k mask)) n) / …
  --> ⊢ (long)
  simp only [Nat.cast_sum, biases, ← sum_add_distrib]
  refine .sum (fun mask _ => ?_) fun c _ => by rw [mul_div_assoc, sum, mul_sum]
  --> mask : ℕ;  x✝ : mask ∈ range (2 ^ k.length)  ⊢ (long)
  split_ifs with none
  --> none : unit * mask_factorial (tiesOf k) mask < unit  ⊢ (long)
  · have zero : mask_factorial (tiesOf k) mask = 0 := by nlinarith only [none]
    exact .zero (by simp [zero]) (by simp [zero])
  --> none : ¬unit * mask_factorial (tiesOf k) mask < unit  ⊢ (long)
  · exact h.lanes_split hf (pattern.even v (by simp))

end LaneFacts

end Jellium.Flow

end Flow.HandFacts

section Flow.BlockFacts

/-! # The mean square of the divergence, block by block

For most blocks, the one coefficient of the product of the majorants is good enough. The certificate
goes through the rest term by term, in lanes unless they are very large. -/

open Numerics Finset

namespace Jellium.Flow

variable {c n p q v axes top weight : ℕ} {l : List ℕ} {m μ : Multiset ℕ}

/-- What one block adds to Parseval's sum, for the product of the leads and the push. -/
noncomputable def blockValue (m : Multiset ℕ) : ℝ := ∑[pairs.block m] μ, productJet 0 2 μ ^ 2

/-- The unit in which the certificate adds those. -/
noncomputable def surveyUnit : ℝ := (256 * product_unit 0 2) ^ 2

theorem le_survey_square : weight * top ^ 2 ≤ 0x10000 * survey_square weight top := by
  have digits := congrArg (· * top) ((weight * top).div_add_mod 0x10000)
  --> digits : (65536 * (weight * top / 65536) + weight * top % 65536) * top = weight * top * top
  simp only [survey_square, sq, add_mul, mul_assoc] at digits ⊢
  --> digits : 65536 * (weight * top / 65536 * top) + weight * top % 65536 * top = weight * (top * top)
  --> ⊢ weight * (top * top) ≤ 65536 * (weight * top / 65536 * top + weight * top % 65536 * top / 65536 + 1)
  omega

/-- The certificate's sum over all splits. -/
noncomputable def surveyTotal (lanes v : ℕ) (l : List ℕ) (ties unit : ℕ) : ℕ :=
  ∑ side ∈ range 2, sideTotal lanes (side * 2) v l ties unit

theorem isFine_side {side : ℕ} (mem : side ∈ range 2) : IsFine (side * 2) := by grind [IsFine]

namespace FieldFacts

variable (h : FieldFacts)
include h

theorem sq_div_le {x : ℝ} (le : |(weight : ℝ)⁻¹ * x / product_unit 0 2| ≤ top) :
    x ^ 2 / weight ≤ product_unit 0 2 ^ 2 * (weight * top ^ 2 : ℕ) := by
  grw [Nat.cast_mul, Nat.cast_pow, ← le, sq_abs]
  --> ⊢ x ^ 2 / ↑weight ≤ product_unit 0 2 ^ 2 * (↑weight * ((↑weight)⁻¹ * x / product_unit 0 2) ^ 2)
  exact le_of_eq (by field [(h.unit_pos (f := 0) (g := 2) .of_lt).ne'])

theorem le_square {x : ℝ} {base tally}
    (near : Encloses base tally ((weight : ℝ)⁻¹ * x / product_unit 0 2)) :
    x ^ 2 / weight ≤ surveyUnit * survey_square weight (tally_top base tally) := by
  grw [h.sq_div_le near.abs_le, le_survey_square]
  --> ⊢ product_unit 0 2 ^ 2 * ↑(65536 * survey_square weight (tally_top base tally)) ≤ …
  exact le_of_eq (by push_cast [surveyUnit]; /-> ⊢ product_unit 0 2 ^ 2 * (65536 * …) = (256 * product_unit 0 2) ^ 2 * ↑(survey_square weight (tally_top base tally)) -/ ring)

/-- **The crude bound**: the product of the majorants is a majorant of the product. -/
theorem blockValue_le_crude : blockValue m ≤ lineWeight m * productJet 1 3 m ^ 2 := by
  refine (div_le_iff₀' (lineWeight_pos m)).1 (Real.sqrt_le_iff.1 (pairs.leibniz_le fun a b => ?_)).2
  --> a b : Multiset ℕ
  --> ⊢ √(pairs.tensorSum a fun α => pairs.tensorSum b fun x => pairJet 0 2 α x ^ 2) ≤ pairJet 1 3 a b
  simp only [pairJet_headed, Nat.reduceLT]
  --> ⊢ √(pairs.tensorSum a fun α => pairs.tensorSum b fun x => (if α = 0 ∨ x = 0 then 0 else lineDot (fun ρ => fieldAt 0 (placeOf 0 α) (α + ρ)) fun ρ => fieldAt 2 (placeOf 0 x) (x + ρ)) ^ 2) ≤ if a = 0 ∨ b = 0 then 0 else lineDot (fun ρ => fieldAt 1 (placeOf 0 a) (a + ρ)) fun ρ => fieldAt 3 (placeOf 0 b) (b + ρ)
  rw [pairs.tensorSum_congr fun α ha => pairs.tensorSum_congr fun β hb => by
    --> α : Multiset ℕ;  ha : Multiset.map pairs.slot α = a;  β : Multiset ℕ
    --> hb : Multiset.map pairs.slot β = b
    --> ⊢ (if α = 0 ∨ β = 0 then 0 else lineDot … fun ρ => fieldAt 2 (placeOf 0 β) (β + ρ)) ^ 2 = ?m.67 α β
    simp only [of_pattern ha, of_pattern hb]; /-> ⊢ (if a = 0 ∨ b = 0 then 0 else lineDot (fun ρ => fieldAt 0 (placeOf 0 a) (α + ρ)) fun ρ => fieldAt 2 (placeOf 0 b) (β + ρ)) ^ 2 = ?m.67 α β -/ rfl]
  --> ⊢ √(pairs.tensorSum a fun α => pairs.tensorSum b fun β => (if a = 0 ∨ b = 0 then 0 else lineDot (fun ρ => fieldAt 0 (placeOf 0 a) (α + ρ)) fun ρ => fieldAt 2 (placeOf 0 b) (β + ρ)) ^ 2) ≤ …
  split_ifs
  --> h✝ : a = 0 ∨ b = 0  ⊢ √(pairs.tensorSum a fun α => pairs.tensorSum b fun β => 0 ^ 2) ≤ 0
  · simp [Slots.tensorSum]
  --> h✝ : ¬(a = 0 ∨ b = 0)
  --> ⊢ √(pairs.tensorSum a fun α => pairs.tensorSum b fun β => (lineDot … …) ^ 2) ≤ …
  have D := h.dict (h.lt_total 3) (placeOf 0 a)
  --> D : IsDictionary (dictFind 3 (placeOf 0 a)) (dict_count 3)
  obtain ⟨S, hS, -⟩ := D.exists_level 1
  --> S : Finset (Multiset ℕ);  hS : ∀ (μ : Multiset ℕ), μ ∈ S ↔ dictFind 3 (placeOf 0 a) μ < dict_count 3 1
  exact (h.majorises (.inl rfl) _).lineDot_le (h.majorises (.inr rfl) _)
    (fun r s ne => (h.of_fieldAt (by simp) ne).imp (fun lt => (hS r).2 (D.right lt)) mem_range.2) b

/-- Two tallies enclose one coefficient of the product closely. -/
theorem encloses_survey (spells : Spells p q axes top μ) : Encloses 0x20000000000
    (survey_tally p q axes) (lineWeight μ * productJet 0 2 μ / product_unit 0 2) :=
  have roots : Takes 0 0 0 ∧ Takes 0 2 0 := ⟨h.hasRow_zero (by simp), h.hasRow_zero (by simp)⟩
  IsBase.refined (by simp [IsBase]) (h.encloses .of_lt roots spells)
    (h.tallies_product .of_lt roots spells (.inr rfl) nofun)

/-- **The precise bound.** -/
theorem le_precise (card : (spell p + spell q).card = n) (pattern : IsPattern (spelling p q n)) :
    blockValue (spelling p q n) ≤ surveyUnit * survey_precise p q n (tiesOf (spelling p q n)) := by
  rw [blockValue, pattern.lineSum_block, length_spelling, survey_precise, Nat.cast_sum, mul_sum]
  --> ⊢ ∑ axes ∈ range (2 ^ n), productJet 0 2 ↑(withAxes (spelling p q n) axes) ^ 2 / ↑(mask_factorial (tiesOf (spelling p q n)) axes) ≤ ∑ i ∈ range (2 ^ n), surveyUnit * ↑(if mask_factorial (tiesOf (spelling p q n)) i = 0 then 0 else survey_square (mask_factorial (tiesOf (spelling p q n)) i) (tally_top 2199023255552 (survey_tally p q i)))
  refine sum_le_sum fun axes _ => ?_
  --> axes : ℕ;  x✝ : axes ∈ range (2 ^ n)
  --> ⊢ … ≤ surveyUnit * ↑(if mask_factorial (tiesOf (spelling p q n)) axes = 0 then 0 else survey_square (mask_factorial (tiesOf (spelling p q n)) axes) (tally_top 2199023255552 (survey_tally p q axes)))
  split_ifs with ne
  --> ne : mask_factorial (tiesOf (spelling p q n)) axes = 0  ⊢ … ≤ surveyUnit * ↑0
  · simp [ne]
  --> ne : ¬mask_factorial (tiesOf (spelling p q n)) axes = 0  ⊢ … ≤ surveyUnit * ↑(survey_square … …)
  obtain ⟨sorted, weight⟩ := pattern.of_factorial ne
  --> sorted : List.Pairwise (fun x1 x2 => x1 ≥ x2) (withAxes (spelling p q n) axes)
  --> weight : lineWeight ↑(withAxes (spelling p q n) axes) = (↑(mask_factorial (tiesOf (spelling p q n)) axes))⁻¹
  exact h.le_square <| weight ▸ h.encloses_survey ((spelling_eq card).2 axes _
    (sorted.cons fun _ mem => Multiset.le_sup (Multiset.mem_coe.2 mem)))

end FieldFacts

namespace LaneFacts

variable (h : LaneFacts)
include h

/-- Together, the two sides give the jets of both siblings. -/
theorem lanes_total (pattern : IsPattern (v :: l)) (lt : axes < 2 ^ l.length)
    (ne : mask_factorial (tiesOf l) axes ≠ 0) (unit : ℕ) :
    letI step : ℕ := mask_factorial (tiesOf l) axes * unit
    letI bias := surveyTotal 0 v l 0
    Lanes (surveyTotal 2 v (withAxes l axes) (mask_ties (tiesOf l) axes) unit)
      (bias 0 + bias 0 / step) (bias 1 / step) fun c =>
      2 ^ 14 / product_unit 0 2 * productJet 0 2 ((v + c) ::ₘ withAxes l axes) / step := by
  simp only [surveyTotal, Nat.cast_sum, sum_div, ← sum_add_distrib]
  --> ⊢ Lanes (∑ side ∈ range 2, sideTotal 2 (side * 2) v (withAxes l axes) (mask_ties (tiesOf l) axes) unit) (∑ x ∈ range 2, (↑(sideTotal 0 (x * 2) v l 0 0) + ↑(sideTotal 0 (x * 2) v l 0 0) / …)) (∑ i ∈ range 2, ↑(sideTotal 0 (i * 2) v l 0 1) / …) …
  refine .sum (fun _ mem => h.lanes_side (isFine_side mem) pattern lt ne) fun c _ => ?_
  --> c : ℕ;  x✝ : c < 2
  --> ⊢ … = ∑ i ∈ range 2, 2 ^ 14 / product_unit 0 2 * leibniz (fun α => pairJet (i * 2) (2 - i * 2) ((v + c) ::ₘ α)) ↑(withAxes l axes) / ↑(mask_factorial (tiesOf l) axes * unit)
  rw [productJet, leibniz_cons, leibniz_swap (g := fun α β => pairJet _ _ α (_ ::ₘ β))]
  --> ⊢ 2 ^ 14 / product_unit 0 2 * (leibniz (fun α β => pairJet 0 2 ((v + c) ::ₘ α) β) ↑(withAxes l axes) + leibniz (fun α β => pairJet 0 2 β ((v + c) ::ₘ α)) ↑(withAxes l axes)) / … = …
  simp [(AreFactors.of_lt (f := 0) (g := 2)).pairJet_comm _ (_ ::ₘ _), sum_range_succ,
    mul_add, add_div]

/-- **The fast bound.** -/
theorem le_fast (long : 2 ≤ n) (pattern : IsPattern (spelling p q n)) :
    blockValue (spelling p q n) ≤ surveyUnit * survey_fast p q n (tiesOf (spelling p q n)) := by
  obtain ⟨l, spelt, rfl⟩ : ∃ l, spelling p q n = cursor_top p q :: l ∧ n = l.length + 1 := by
    cases n <;> simp [spelling] at long ⊢
  --> ⊢ blockValue ↑(spelling p q (l.length + 1)) ≤ surveyUnit * ↑(survey_fast p q (l.length + 1) (tiesOf (spelling p q (l.length + 1))))
  rw [spelt] at pattern ⊢
  --> pattern : IsPattern (cursor_top p q :: l)
  --> ⊢ blockValue ↑(cursor_top p q :: l) ≤ surveyUnit * ↑(survey_fast p q (l.length + 1) (tiesOf (cursor_top p q :: l)))
  unfold survey_fast
  extract_lets sets set size count start split a part tensors place total terms bias squares
  --> sets : ℕ;  set size : ℕ → ℕ;  count : ℕ;  start split : ℕ → ℕ;  a : ℕ;  part : ℕ → ℕ → ℕ
  --> tensors place : ℕ → ℕ;  total : ℕ → ℕ → ℕ → ℕ → ℕ;  terms bias : ℕ;  squares : ℕ → ℕ → ℕ
  --> ⊢ blockValue ↑(cursor_top p q :: l) ≤ surveyUnit * ↑((∑ axes ∈ range (2 ^ (l.length + 1 - 1)), if mask_under (tiesOf (cursor_top p q :: l) / 2) axes = 0 then 0 else squares axes (mask_under (tiesOf (cursor_top p q :: l) / 2) axes)) / 65536 + 1)
  have digits {side} (mem : side ∈ range 2) (k) :
      (2 * k + side) / 2 = k ∧ (2 * k + side) % 2 = side := by
    clear * - mem
    grind
  -- The table `split` lists the live masks of both sides.
  have loop (T : ℕ → ℕ) : ∑ k ∈ range count, T (split k) =
      ∑ side ∈ range 2, ∑ mask ∈ range (2 ^ l.length),
        if Live (side * 2 + 1) (2 - side * 2 + 1) (cursor_top p q ::ₘ hand 1 l mask) (hand 0 l mask)
        then T (2 * mask + side) else 0 := by
    rw [sum_lists (start := start) (fun _ ne => ite_eq_right ne)
      fun w k => w + sets * mask_member (set w) k, sum_range_mul, sum_comm]
    --> ⊢ ∑ y ∈ range 2, ∑ x ∈ range (2 ^ (l.length + 1 - 6)), ∑ k ∈ range (size (2 * x + y)), T (2 * x + y + sets * mask_member (set (2 * x + y)) k) = …
    refine sum_congr rfl fun side mem => ?_
    --> side : ℕ;  mem : side ∈ range 2
    --> ⊢ ∑ x ∈ range (2 ^ (l.length + 1 - 6)), ∑ k ∈ range (size (2 * x + side)), T (2 * x + side + sets * mask_member (set (2 * x + side)) k) = …
    rw [← h.sum_choices (lt_fields (isFine_side mem).succ_lt) (by omega) long spelt]
    --> ⊢ … = ∑ w ∈ range (2 ^ (l.length + 1 - 6)), ∑ k ∈ range (mask_size (hand_choices (side * 2 + 1) (2 - side * 2 + 1) w p q (l.length + 1))), T (2 * (w + 2 ^ (l.length + 1 - 6) * mask_member (hand_choices (side * 2 + 1) (2 - side * 2 + 1) w p q (l.length + 1)) k) + side)
    simp only [size, set, sets, digits mem]
    --> ⊢ ∑ x ∈ range (2 ^ (l.length + 1 - 6)), ∑ x_1 ∈ range (mask_size (hand_choices (side * 2 + 1) (2 - side * 2 + 1) x p q (l.length + 1))), T (2 * x + side + 2 * 2 ^ (l.length + 1 - 6) * mask_member (hand_choices (side * 2 + 1) (2 - side * 2 + 1) x p q (l.length + 1)) x_1) = …
    exact sum_congr rfl fun _ _ => sum_congr rfl fun _ _ => congrArg _ (by ring)
  have total_eq {lanes axes} (few : lanes < 3) (lt : axes < 2 ^ l.length) (ties unit) :
      total lanes axes ties unit =
        surveyTotal lanes (cursor_top p q) (withAxes l axes) ties unit := by
    refine .trans (sum_congr rfl fun k _ => ?same) ((loop ?T).trans ?_)
    --> k : ℕ;  x✝ : k ∈ range count
    --> ⊢ (fun k => have own := split k; have under := unit * mask_under ties (own / 2); if under < unit then 0 else hand_diagrams lanes (own % 2 * 2) a (place k) (tensors k + mask_both (own / 2) axes) under) k = ?T (split k)
    case same =>
      simp only [place, tensors, part, reduceIte, zero_ne_one]
      generalize split k = own
      --> own : ℕ  ⊢ (long)
      exact rfl
    refine sum_congr rfl fun side mem => sum_congr (by simp) fun mask _ => ?_
    --> side : ℕ;  mem : side ∈ range 2;  mask : ℕ;  x✝ : mask ∈ range (2 ^ (withAxes l axes).length)
    --> ⊢ (long)
    rw [h.splitLines_eq (isFine_side mem) few spelt pattern lt]
    simp only [digits mem, mask_under_eq]
    split_ifs <;> rfl
  have rounded (k : ℕ) : product_unit 0 2 ^ 2 * k ≤ surveyUnit * (k / 0x10000 + 1 : ℕ) := by
    grw [surveyUnit, Nat.cast_succ, ← (cast_div_near ..).2]
    --> ⊢ product_unit 0 2 ^ 2 * ↑k ≤ (256 * product_unit 0 2) ^ 2 * (↑k / ↑65536)
    exact le_of_eq (by ring)
  grw [← rounded, blockValue, pattern.lineSum_block, List.length_cons, pow_succ', sum_range_mul,
    Nat.cast_sum, mul_sum]
  --> ⊢ ∑ s ∈ range (2 ^ l.length), ∑ c ∈ range 2, productJet 0 2 ↑(withAxes (cursor_top p q :: l) (2 * s + c)) ^ 2 / ↑(mask_factorial (tiesOf (cursor_top p q :: l)) (2 * s + c)) ≤ ∑ i ∈ range (2 ^ (l.length + 1 - 1)), product_unit 0 2 ^ 2 * ↑(if mask_under (tiesOf (cursor_top p q :: l) / 2) i = 0 then 0 else squares i (mask_under (tiesOf (cursor_top p q :: l) / 2) i))
  refine sum_le_sum fun axes lt => ?_
  --> axes : ℕ;  lt : axes ∈ range (2 ^ l.length)
  --> ⊢ ∑ c ∈ range 2, productJet 0 2 ↑(withAxes (cursor_top p q :: l) (2 * axes + c)) ^ 2 / ↑(mask_factorial (tiesOf (cursor_top p q :: l)) (2 * axes + c)) ≤ product_unit 0 2 ^ 2 * ↑(if mask_under (tiesOf (cursor_top p q :: l) / 2) axes = 0 then 0 else squares axes (mask_under (tiesOf (cursor_top p q :: l) / 2) axes))
  rw [mem_range] at lt
  --> lt : axes < 2 ^ l.length
  rw [mask_under_eq, tiesOf_div]
  --> ⊢ … ≤ product_unit 0 2 ^ 2 * ↑(if mask_factorial (tiesOf l) axes = 0 then 0 else squares axes (mask_factorial (tiesOf l) axes))
  split_ifs with ne
  --> ne : mask_factorial (tiesOf l) axes = 0  ⊢ … ≤ product_unit 0 2 ^ 2 * ↑0
  · simp [sum_range_succ, mask_factorial_cons pattern.sorted, ne]
  --> ne : ¬mask_factorial (tiesOf l) axes = 0
  --> ⊢ … ≤ product_unit 0 2 ^ 2 * ↑(squares axes (mask_factorial (tiesOf l) axes))
  have square {x : ℝ} {k : ℕ} (weight : ℕ) (le : |2 ^ 14 / product_unit 0 2 * x| ≤ (k : ℝ)) :=
    h.sq_div_le (weight := weight) (x := x) (top := k / (0x4000 * weight) + 1) <| by
      --> x : ℝ;  k weight : ℕ;  le : |2 ^ 14 / product_unit 0 2 * x| ≤ ↑k
      --> ⊢ |(↑weight)⁻¹ * x / product_unit 0 2| ≤ ↑(k / (16384 * weight) + 1)
      grw [Nat.cast_succ, ← (cast_div_near ..).2, ← le, ← Nat.abs_cast (_ * _), ← abs_div]
      --> ⊢ |(↑weight)⁻¹ * x / product_unit 0 2| ≤ |2 ^ 14 / product_unit 0 2 * x / ↑(16384 * weight)|
      exact (congrArg abs (by push_cast; ring)).le
  -- The unit is just large enough that we can read both lanes.
  --> square : ∀ {x : ℝ} {k : ℕ} (weight : ℕ), |2 ^ 14 / product_unit 0 2 * x| ≤ ↑k → x ^ 2 / ↑weight ≤ product_unit 0 2 ^ 2 * ↑(weight * (k / (16384 * weight) + 1) ^ 2)
  have lanes (c) := (h.lanes_total pattern lt ne
    (surveyTotal 0 (cursor_top p q) l 0 1 / 0x80000000 / mask_factorial (tiesOf l) axes + 1)).read
    (c := c) <| by
      --> c : ℕ
      --> ⊢ surveyTotal 0 (cursor_top p q) l 0 1 < 2 ^ 31 * (mask_factorial (tiesOf l) axes * (surveyTotal 0 (cursor_top p q) l 0 1 / 2147483648 / mask_factorial (tiesOf l) axes + 1))
      rw [Nat.div_div_eq_div_mul, ← mul_assoc]
      --> ⊢ … < 2 ^ 31 * mask_factorial (tiesOf l) axes * (… / (2147483648 * mask_factorial (tiesOf l) axes) + 1)
      exact Nat.lt_mul_div_succ _ (by positivity)
  simp +contextual only [withAxes, digits, ← Multiset.cons_coe]
  --> ⊢ ∑ x ∈ range 2, productJet 0 2 ((cursor_top p q + x) ::ₘ ↑(withAxes l axes)) ^ 2 / ↑(mask_factorial (tiesOf (cursor_top p q :: l)) (2 * axes + x)) ≤ …
  refine (sum_le_sum fun c mem => square _ (lanes c (mem_range.1 mem))).trans_eq ?_
  rw [← mul_sum, ← Nat.cast_sum]
  simp only [squares, bias, terms, total_eq, lt, Nat.two_pow_pos, Nat.reduceLT, withAxes_zero, sq,
    tiesOf_div, mask_under_eq, sum_range_succ, sum_range_zero, zero_add, add_zero,
    one_ne_zero, reduceIte]

/-- **The certificate's bound on a block.** -/
theorem blockValue_le (even : ∀ v ∈ spell p + spell q, v % 2 = 0) :
    blockValue (spell p + spell q) ≤ surveyUnit * survey_block p q := by
  unfold survey_block
  --> ⊢ blockValue (spell p + spell q) ≤ surveyUnit * ↑(have n := cursor_length p + cursor_length q; have ties := cursor_ties p q n; have crude := survey_square (mask_factorial ties 0) (tally_top 2199023255552 (product_tally 1 1 3 p q 0)); if crude < survey_threshold 0 * mask_block ties n then crude else if 1 < n ∧ n ≤ survey_length ∧ crude < survey_threshold 1 then survey_fast p q n ties else survey_precise p q n ties)
  extract_lets n ties crude
  --> n ties crude : ℕ  ⊢ blockValue (spell p + spell q) ≤ surveyUnit * ↑(if … then crude else …)
  have card : (spell p + spell q).card = n := by simp [n, cursor_length_eq]
  have list := (spelling_eq card).1
  --> list : spell p + spell q = ↑(spelling p q n)
  have pattern : IsPattern (spelling p q n) := ⟨sorted_spelling .., by rwa [list] at even⟩
  split_ifs with _ fast <;> simp only [crude, ties, cursor_ties_eq, list]
  --> _ : crude < survey_threshold 0 * mask_block ties n
  --> ⊢ blockValue ↑(spelling p q n) ≤ surveyUnit * ↑(survey_square (mask_factorial (tiesOf (spelling p q n)) 0) (tally_top 2199023255552 (product_tally 1 1 3 p q 0)))
  · have coarse := h.encloses (f := 1) (g := 3) .of_lt
      ⟨h.hasRow_zero (by simp), h.hasRow_zero (by simp)⟩ (spells_zero (p := p) (q := q) le_rfl)
    --> coarse : Encloses 2199023255552 (product_tally 1 1 3 p q 0) (lineWeight (spell p + spell q) * productJet 1 3 (spell p + spell q) / product_unit 1 3)
    rw [list, pattern.lineWeight_eq, product_unit, (h.headed 1 (by simp)).1,
      (h.headed 3 (by simp)).1] at coarse
    --> coarse : Encloses 2199023255552 (product_tally 1 1 3 p q 0) ((↑(mask_factorial (tiesOf (spelling p q n)) 0))⁻¹ * productJet 1 3 ↑(spelling p q n) / (field_unit (2 * (1 / 2)) * field_unit (2 * (3 / 2)) / 1099511627776))
    grw [h.blockValue_le_crude, pattern.lineWeight_eq, inv_mul_eq_div, h.le_square coarse]
  --> _ : ¬crude < survey_threshold 0 * mask_block ties n
  --> fast : 1 < n ∧ n ≤ survey_length ∧ crude < survey_threshold 1
  --> ⊢ blockValue ↑(spelling p q n) ≤ surveyUnit * ↑(survey_fast p q n (tiesOf (spelling p q n)))
  exacts [h.le_fast fast.1 pattern, h.le_precise card pattern]

end LaneFacts

end Jellium.Flow

end Flow.BlockFacts

section Flow.SplitFacts

/-! # The first split of a pattern

The certificate finds the patterns of the divergence by looping over pairs of patterns of its two
factors. So it meets a pattern once for each split whose parts have a common head. It counts only
the first. -/

open Numerics Finset

namespace Jellium.Flow

variable {p q axes top : ℕ} {m α β : Multiset ℕ}

/-- The two parts of a split have a common head. -/
def Touch (α β : Multiset ℕ) : Prop := α ≠ 0 ∧ β ≠ 0 ∧
  ∃ s, fieldTerm 1 (placeOf 0 α) α (2 * s) ≠ 0 ∧ fieldTerm 3 (placeOf 0 β) β (2 * s) ≠ 0

open Classical in
/-- A number that tells such a split from the others. -/
noncomputable def splitName (α β : Multiset ℕ) : ℕ :=
  if Touch α β then 1 + (0x100000000 * placeOf 0 β + numberOf 0 3 β) else 0

theorem splitName_ne_zero : splitName α β ≠ 0 ↔ Touch α β := by simp [splitName]

/-- The name of a pattern's first split. -/
noncomputable def firstName (m : Multiset ℕ) : ℕ := firstDeal splitName (m.sort (· ≥ ·)) 0 0

namespace FieldFacts

variable (h : FieldFacts)
include h

theorem takes_of_touch (touch : Touch α β) : Takes 0 1 α ∧ Takes 0 3 β :=
  touch.2.2.choose_spec.imp (h.of_fieldTerm (by simp) · |>.1) (h.of_fieldTerm (by simp) · |>.1)

theorem split_name_eq :
    split_name (placeOf 0 α) (placeOf 0 β) (numberOf 0 1 α) (numberOf 0 3 β) = splitName α β := by
  obtain ⟨hf, hg, -⟩ : AreFactors 1 3 := .of_lt
  rw [split_name, splitName, ← ite_not]
  --> ⊢ (if ¬(numberOf 0 1 α = 0 ∨ numberOf 0 3 β = 0 ∨ common_head (graph_row (field_heads 1) (numberOf 0 1 α)) (graph_row (field_heads 3) (numberOf 0 3 β)) (placeOf 0 α) (placeOf 0 β) = 0) then 1 + (4294967296 * placeOf 0 β + numberOf 0 3 β) else 0) = if Touch α β then 1 + (4294967296 * placeOf 0 β + numberOf 0 3 β) else 0
  congr 1
  --> ⊢ (¬…) = Touch α β
  simp only [Touch, fieldTerm, not_or, common_head_ne_zero, h.find_eq_zero, h.dict_lt, hf, hg]

/-- The certificate's search finds the name of the first split. -/
theorem split_first_eq (spells : Spells p q axes top m) (plain : axes = 0)
    (high : ∀ u, u ∈ α ∨ u ∈ β → top ≤ u) :
    onward p q (splitName α β) (split_first (field_lines 1) (field_lines 3) · ·
      (placeOf 0 α) (placeOf 0 β) (numberOf 0 1 α) (numberOf 0 3 β)) =
    firstDeal splitName (m.sort (· ≥ ·)) α β := by
  obtain ⟨hf, hg, -⟩ : AreFactors 1 3 := .of_lt
  induction spells generalizing α β with rw [onward_eq]
  --> zero : p✝ + q✝ = 0;  plain : axes✝ = 0;  high : ∀ (u : ℕ), u ∈ α ∨ u ∈ β → top✝ ≤ u
  --> ⊢ (if p✝ + q✝ = 0 then splitName α β else split_first (field_lines 1) (field_lines 3) (max p✝ q✝) (min p✝ q✝) (placeOf 0 α) (placeOf 0 β) (numberOf 0 1 α) (numberOf 0 3 β)) = firstDeal splitName (Multiset.sort 0 fun x1 x2 => x1 ≥ x2) α β
  | nil zero => simp only [zero, ite_true, Multiset.sort_zero, firstDeal]
  | @cons p q axes top v μ pos first le rest ih => ?_
  --> v : ℕ;  μ : Multiset ℕ;  pos : 0 < p + q;  first : max p q / 4294967296 + axes % 2 = v;  le : v ≤ top
  --> rest : Spells (max p q - 1 - cursor_drop (max p q)) (min p q) (axes / 2) v μ
  --> ih : ∀ {α β : Multiset ℕ}, axes / 2 = 0 → (∀ (u : ℕ), u ∈ α ∨ u ∈ β → v ≤ u) → (onward (max p q - 1 - cursor_drop (max p q)) (min p q) (splitName α β) fun x1 x2 => split_first (field_lines 1) (field_lines 3) x1 x2 (placeOf 0 α) (placeOf 0 β) (numberOf 0 1 α) (numberOf 0 3 β)) = firstDeal splitName (μ.sort fun x1 x2 => x1 ≥ x2) α β
  --> ⊢ (if p + q = 0 then splitName α β else split_first (field_lines 1) (field_lines 3) (max p q) (min p q) (placeOf 0 α) (placeOf 0 β) (numberOf 0 1 α) (numberOf 0 3 β)) = firstDeal splitName ((v ::ₘ μ).sort fun x1 x2 => x1 ≥ x2) α β
  have lowα (u mem) := le.trans (high u (.inl mem))
  --> lowα : ∀ u ∈ α, v ≤ u
  have lowβ (u mem) := le.trans (high u (.inr mem))
  --> lowβ : ∀ u ∈ β, v ≤ u
  have live {α β} (ne : firstDeal splitName (μ.sort (· ≥ ·)) α β ≠ 0) : ∃ a b,
      (Takes 0 1 (α + a) ∧ Takes 0 3 (β + b)) ∧ (∀ u ∈ a, u ≤ v) ∧ ∀ u ∈ b, u ≤ v := by
    obtain ⟨a, b, sum, eq⟩ := exists_firstDeal splitName (μ.sort (· ≥ ·)) α β
    --> a b : Multiset ℕ;  sum : a + b = ↑(μ.sort fun x1 x2 => x1 ≥ x2)
    --> eq : firstDeal splitName (μ.sort fun x1 x2 => x1 ≥ x2) α β = splitName (α + a) (β + b)
    rw [Multiset.sort_eq] at sum
    --> sum : a + b = μ
    exact ⟨a, b, h.takes_of_touch (splitName_ne_zero.1 (eq ▸ ne)),
      by simpa [← sum, or_imp, forall_and] using rest.le⟩
  have noLeft (ne) : Takes 0 1 _ :=
    have ⟨_, _, takes, low⟩ := @live (v ::ₘ α) β ne; h.takes_left hf low.1 lowα takes.1
  --> noLeft : firstDeal splitName (μ.sort fun x1 x2 => x1 ≥ x2) (v ::ₘ α) β ≠ 0 → Takes 0 1 (v ::ₘ α)
  have noRight (ne) : Takes 0 3 _ :=
    have ⟨_, _, takes, low⟩ := @live α (v ::ₘ β) ne; h.takes_left hg low.2 lowβ takes.2
  --> noRight : firstDeal splitName (μ.sort fun x1 x2 => x1 ≥ x2) α (v ::ₘ β) ≠ 0 → Takes 0 3 (v ::ₘ β)
  have left := @ih (v ::ₘ α) β (by omega) (by clear * - lowα lowβ; /-> ⊢ ∀ (u : ℕ), u ∈ v ::ₘ α ∨ u ∈ β → v ≤ u -/ grind)
  --> left : (onward (max p q - 1 - cursor_drop (max p q)) (min p q) (splitName (v ::ₘ α) β) fun x1 x2 => split_first (field_lines 1) (field_lines 3) x1 x2 (placeOf 0 (v ::ₘ α)) (placeOf 0 β) (numberOf 0 1 (v ::ₘ α)) (numberOf 0 3 β)) = firstDeal splitName (μ.sort fun x1 x2 => x1 ≥ x2) (v ::ₘ α) β
  have right := @ih α (v ::ₘ β) (by omega) (by clear * - lowα lowβ; grind)
  --> right : (onward (max p q - 1 - cursor_drop (max p q)) (min p q) (splitName α (v ::ₘ β)) fun x1 x2 => split_first (field_lines 1) (field_lines 3) x1 x2 (placeOf 0 α) (placeOf 0 (v ::ₘ β)) (numberOf 0 1 α) (numberOf 0 3 (v ::ₘ β))) = firstDeal splitName (μ.sort fun x1 x2 => x1 ≥ x2) α (v ::ₘ β)
  rw [onward] at left right
  rw [plain, Nat.zero_mod, add_zero] at first
  --> first : max p q / 4294967296 = v
  simp only [pos.ne', ite_false, Multiset.sort_cons v μ (· ≥ ·) rest.le, firstDeal]
  --> ⊢ … = if firstDeal splitName (μ.sort fun x1 x2 => x1 ≥ x2) (v ::ₘ α) β = 0 then firstDeal splitName (μ.sort fun x1 x2 => x1 ≥ x2) α (v ::ₘ β) else firstDeal splitName (μ.sort fun x1 x2 => x1 ≥ x2) (v ::ₘ α) β
  rw [split_first]
  simp only [first, h.step_eq hf lowα, h.step_eq hg lowβ, h.find_eq_zero, h.dict_lt, hf, hg]
  generalize max p q - 1 - cursor_drop (max p q) = p', min p q = q', μ.sort (· ≥ ·) = l at *
  --> p' q' : ℕ;  l : List ℕ;  rest : Spells p' q' (axes / 2) v μ
  --> ih : ∀ {α β : Multiset ℕ}, axes / 2 = 0 → (∀ (u : ℕ), u ∈ α ∨ u ∈ β → v ≤ u) → (onward p' q' (splitName α β) …) = firstDeal splitName l α β
  --> live : ∀ {α β : Multiset ℕ}, firstDeal splitName l α β ≠ 0 → …
  --> noLeft : firstDeal splitName l (v ::ₘ α) β ≠ 0 → Takes 0 1 (v ::ₘ α)
  --> noRight : firstDeal splitName l α (v ::ₘ β) ≠ 0 → Takes 0 3 (v ::ₘ β)
  --> left : (if p' < q' then split_first (field_lines 1) (field_lines 3) q' p' (placeOf 0 (v ::ₘ α)) (placeOf 0 β) (numberOf 0 1 (v ::ₘ α)) (numberOf 0 3 β) else if p' = 0 then splitName (v ::ₘ α) β else split_first (field_lines 1) (field_lines 3) p' q' (placeOf 0 (v ::ₘ α)) (placeOf 0 β) (numberOf 0 1 (v ::ₘ α)) (numberOf 0 3 β)) = firstDeal splitName l (v ::ₘ α) β
  --> right : (if p' < q' then split_first (field_lines 1) (field_lines 3) q' p' (placeOf 0 α) (placeOf 0 (v ::ₘ β)) (numberOf 0 1 α) (numberOf 0 3 (v ::ₘ β)) else if p' = 0 then splitName α (v ::ₘ β) else split_first (field_lines 1) (field_lines 3) p' q' (placeOf 0 α) (placeOf 0 (v ::ₘ β)) (numberOf 0 1 α) (numberOf 0 3 (v ::ₘ β))) = firstDeal splitName l α (v ::ₘ β)
  --> ⊢ (long)
  by_cases hα : Takes 0 1 (v ::ₘ α) <;> by_cases hβ : Takes 0 3 (v ::ₘ β) <;>
    by_cases zero : firstDeal splitName l (v ::ₘ α) β = 0 <;>
    simp only [hα, hβ, zero, h.find_eq_zero, h.dict_lt, hf, hg, h.split_name_eq, left,
      right, reduceIte, Multiset.cons_ne_zero] <;> clear * - hα hβ zero noLeft noRight <;> tauto

/-- The first split doesn't depend on the one from which we start. -/
theorem survey_first_eq : survey_first p q = firstName (spell p + spell q) := by
  rw [firstName, ← h.split_first_eq (spells_zero le_rfl) rfl (by simp)]
  --> ⊢ survey_first p q = onward p q (splitName 0 0) fun x1 x2 => split_first (field_lines 1) (field_lines 3) x1 x2 (placeOf 0 0) (placeOf 0 0) (numberOf 0 1 0) (numberOf 0 3 0)
  simp [survey_first, splitName, Touch, placeOf, onward_eq]

/-- **Each block that matters has a first split**, provided that lines bring no new heads. -/
theorem exists_first (pos : 0 < blockValue m) (inherit : ∀ β ρ v, Takes 0 3 β → β ≠ 0 →
      fieldTerm 3 (placeOf 0 β) (β + ρ) v ≠ 0 → fieldTerm 3 (placeOf 0 β) β v ≠ 0) :
    ∃ α β, α + β = m ∧ Touch α β ∧ firstName m = splitName α β := by
  have ne := sq_eq_zero_iff.not.1 (right_ne_zero_of_mul (pos.trans_le h.blockValue_le_crude).ne')
  --> ne : ¬productJet 1 3 m = 0
  obtain ⟨α, β, sum, eq⟩ := exists_firstDeal splitName (m.sort (· ≥ ·)) 0 0
  --> α β : Multiset ℕ;  sum : α + β = ↑(m.sort fun x1 x2 => x1 ≥ x2)
  --> eq : firstDeal splitName (m.sort fun x1 x2 => x1 ≥ x2) 0 0 = splitName (0 + α) (0 + β)
  rw [zero_add, zero_add] at eq
  --> eq : firstDeal splitName (m.sort fun x1 x2 => x1 ≥ x2) 0 0 = splitName α β
  refine ⟨α, β, by simpa using sum, splitName_ne_zero.1 (eq ▸ firstDeal_ne_zero fun zero => ?_), eq⟩
  -- So it has a diagram, whose head is common to both parts even without the lines.
  --> zero : dealt splitName (↑(m.sort fun x1 x2 => x1 ≥ x2)) 0 0 = 0  ⊢ False
  obtain ⟨α, β, sum, ne⟩ := exists_of_leibniz_ne_zero ne
  --> sum✝ : α✝ + β✝ = ↑(m.sort fun x1 x2 => x1 ≥ x2)
  --> eq : firstDeal splitName (m.sort fun x1 x2 => x1 ≥ x2) 0 0 = splitName α✝ β✝;  sum : α + β = m
  --> ne : pairJet 1 3 α β ≠ 0
  have takes := (h.of_pairJet .of_lt ne).2
  --> takes : Takes 1 3 β
  rw [pairJet_headed (by simp)] at ne
  --> ne : (if α = 0 ∨ β = 0 then 0 else lineDot (fun ρ => fieldAt 1 (placeOf 0 α) (α + ρ)) fun ρ => fieldAt 3 (placeOf 0 β) (β + ρ)) ≠ 0
  obtain ⟨some, ne⟩ := (ite_ne_left_iff.1 ne).imp not_or.1 Ne.symm
  --> some : ¬α = 0 ∧ ¬β = 0
  --> ne : (lineDot (fun ρ => fieldAt 1 (placeOf 0 α) (α + ρ)) fun ρ => fieldAt 3 (placeOf 0 β) (β + ρ)) ≠ 0
  obtain ⟨ρ, v, left, right⟩ := exists_of_lineDot_ne_zero ne
  --> ρ : Multiset ℕ;  v : ℕ;  left : fieldAt 1 (placeOf 0 α) (α + ρ) v ≠ 0
  --> right : fieldAt 3 (placeOf 0 β) (β + ρ) v ≠ 0
  have slot {f n μ} (ne : fieldAt f n μ v ≠ 0) : fieldTerm f n μ (2 * (v / 2)) ≠ 0 := by
    refine mt (fun zero => ?_) (ite_ne_right_iff.1 ne).1
    --> zero : fieldTerm f n μ (2 * (v / 2)) = 0  ⊢ fieldTerm f n μ v = 0
    rw [fieldTerm, ← v.div_add_mod 2, graph_step_sub (by omega), graph_step_eq_zero.1 zero,
      word_entry_zero]
  rw [dealt_start, sum_eq_zero_iff] at zero
  --> zero : ∀ i ∈ splits ↑(m.sort fun x1 x2 => x1 ≥ x2), splitName i.1 i.2 = 0
  exact splitName_ne_zero.2 ⟨some.1, some.2, _, h.fieldTerm_left one_lt_two (slot left),
    inherit _ _ _ takes some.2 (slot right)⟩ (zero (α, β) (by simpa))

end FieldFacts

end Jellium.Flow

end Flow.SplitFacts

section Flow.KineticFacts

/-! # The kinetic energy from its certificate

The divergence has far too many terms to store. But each pattern of it is a pattern of a lead times
one of the push, and the two have a common head. The certificate loops over all such triples. It
pays for a pattern when it meets its first split, with the first of their common heads.

All the terms are squares, so we only have to show that no pattern is missed. -/

open Numerics Finset MvPolynomial Jellium.Crystal

namespace Jellium.Flow

variable {a b c j n s w x y : ℕ} {m α β ρ : Multiset ℕ}

/-- The assertions about the kinetic energy. -/
structure KineticFacts : Prop extends LaneFacts where
  lists : ∀ x < graph_size (dict_steps 3), ∀ i < graph_width (dict_steps 3) x,
    dict_last 3 x / 2 ≠ 1 ∧ dict_last 3 x / 2 ≠ slot_mark ∨
      lead_listed x (graph_variable (dict_steps 3) x i / 2) = 1
  inherits : ∀ y < graph_size (dict_steps 5), ∀ i < graph_width (dict_steps 5) y,
    dict_last 5 y / 2 < slot_mark ∨
      push_inherits y (dict_step 5 y (graph_variable (dict_steps 5) y i)) = 1
  marks : turn_total ≤ 16 ∧
    dict_step 3 0 (2 * slot_mark) < dict_size 3 ∧ dict_step 5 0 (2 * slot_mark) < dict_size 5

/-- The label of a component of the origin's `ξ`. -/
noncomputable def markLabel (c : ℕ) : ℕ := 2 * (slot_mark + site_origin) + c

/-- The weight of a pattern in the kinetic energy. -/
noncomputable def patternWeight (m : Multiset ℕ) : ℝ :=
  shapeWeight (m.map siteOf) ((noisePart m).map siteOf) / (noisePart m).card

/-- The patterns that the loops must pay for. -/
structure IsDue (m : Multiset ℕ) : Prop where
  top : m.sup / 2 = slot_mark + site_origin
  near : ∀ v ∈ m, Near 3 (siteOf v) ∧ (slot_mark ≤ v / 2 → Near 2 (siteOf v))
  leads : shapeWeight (m.map siteOf) ((noisePart m).map siteOf) ≠ 0
  other : m ≠ {markLabel 0} + {markLabel 0}
  pos : 0 < blockValue m

/-- The amount `c` pays for all those that satisfy `P`. -/
def Pays (c : ℕ) (P : Multiset ℕ → Prop) : Prop := ∀ T : Finset _, (∀ m ∈ T, IsDue m ∧ P m) →
  ∑ m ∈ T, patternWeight m * blockValue m ≤ surveyUnit * c

theorem Pays.sum {c : ℕ → ℕ} {P : ℕ → Multiset ℕ → Prop} (h : ∀ i, Pays (c i) (P i)) :
    Pays (∑ i ∈ range n, c i) fun m => ∃ i < n, P i m := fun T hT => by
  --> ⊢ ∑ m ∈ T, patternWeight m * blockValue m ≤ surveyUnit * ↑(∑ i ∈ range n, c i)
  choose! due f lt hf using hT
  --> due : ∀ m ∈ T, IsDue m;  f : Multiset ℕ → ℕ;  lt : ∀ m ∈ T, f m < n;  hf : ∀ m ∈ T, P (f m) m
  rw [Nat.cast_sum, mul_sum, ← sum_fiberwise_of_maps_to fun m mem => mem_range.2 (lt m mem)]
  --> ⊢ ∑ j ∈ range n, ∑ i ∈ T with f i = j, patternWeight i * blockValue i ≤ ∑ i ∈ range n, surveyUnit * ↑(c i)
  exact sum_le_sum fun i _ => h i _ (by grind)

theorem pays_one {P : Prop}
    (le : IsDue m → P → patternWeight m * blockValue m ≤ surveyUnit * c) :
    Pays c (· = m ∧ P) := fun T hT => by
  --> ⊢ ∑ m ∈ T, patternWeight m * blockValue m ≤ surveyUnit * ↑c
  obtain rfl | rfl := subset_singleton_iff.1 fun _ mem => mem_singleton.2 (hT _ mem).2.1
  --> hT : ∀ m_1 ∈ ∅, IsDue m_1 ∧ (fun x => x = m ∧ P) m_1
  --> ⊢ ∑ m ∈ ∅, patternWeight m * blockValue m ≤ surveyUnit * ↑c
  · exact mul_nonneg (sq_nonneg _) c.cast_nonneg
  --> hT : ∀ m_1 ∈ {m}, IsDue m_1 ∧ (fun x => x = m ∧ P) m_1
  --> ⊢ ∑ m ∈ {m}, patternWeight m * blockValue m ≤ surveyUnit * ↑c
  · simp_all

/-- The certificate finds the weight of `m`, from a lead `x` at `a` that has the head `s`, and from
the push's pattern `y` at `b`. -/
def FindsWeight (s a x b y : ℕ) (m : Multiset ℕ) : Prop :=
  letI noisy := if s = 1 then 0 else 1
  (noisePart m).card = cursor_noise (dict_cursor 5 b y) + noisy ∧
    CountsTies noisy ((if s = 1 then 1 else site_origin) + a - b) x y
      (shapeWeight (m.map siteOf) ((noisePart m).map siteOf))

/-- Those two pay for it. -/
def Meets (s a x b y : ℕ) (m : Multiset ℕ) : Prop :=
  letI both := spell (dict_cursor 3 a x) + spell (dict_cursor 5 b y)
  m = both ∧ FindsWeight s a x b y both ∧ firstName both = 1 + (0x100000000 * b + y) ∧
    common_head (graph_row (field_heads 1) x) (graph_row (field_heads 3) y) a b = s + a

/-! ## The certificate's loops -/

theorem cursor_noise_eq : cursor_noise c = (noisePart (spell c)).card := by
  fun_induction cursor_noise with rw [noisePart]
  | case1 =>
    --> h✝ : x✝ = 0 ∨ x✝ / 8589934592 < slot_mark
    --> ⊢ 0 = (Multiset.filter (fun x => slot_mark ≤ x / 2) (spell x✝)).card
    rw [Multiset.filter_eq_nil.2 fun v mem => by grind [le_of_mem_spell mem, spell_zero]]; /-> ⊢ 0 = Multiset.card 0 -/ rfl
  | case2 _ _ ih =>
    --> h✝ : ¬(x✝ = 0 ∨ x✝ / 8589934592 < slot_mark)
    --> ih : cursor_noise (x✝ - 1 - cursor_drop x✝) = (noisePart (spell (x✝ - 1 - cursor_drop x✝))).card
    --> ⊢ 1 + cursor_noise (x✝ - 1 - cursor_drop x✝) = (Multiset.filter (fun x => slot_mark ≤ x / 2) (spell x✝)).card
    rw [spell, ite_eq_right (by omega), Multiset.filter_cons_of_pos _ (by omega),
      Multiset.card_cons, ih, add_comm]

namespace KineticFacts

variable (h : KineticFacts)
include h

theorem spell_mark {d} (hd : d < dict_total)
    (lt : dict_step d 0 (2 * slot_mark + c) < dict_size d) :
    spell (mark_cursor d c) = {markLabel c} := by
  have eq : dictFind d site_origin (markLabel c ::ₘ 0) = dict_step d 0 (2 * slot_mark + c) := by
    rw [h.find_cons hd, dictFind, readWord_zero, markLabel, mul_add, add_right_comm,
      Nat.add_sub_cancel]
  rw [mark_cursor, ← eq, h.spell_cursor hd (eq.trans_lt lt) h.origin_le, Multiset.cons_zero]

/-- A list of leads and a pattern of the push pay for the patterns that they make. -/
theorem pays_list : Pays (kinetic_list j a y b) fun m =>
    ∃ i < lead_length j, Meets (lead_head j) a (lead_entry (lead_start j + i)) b y m := by
  simp only [kinetic_list]
  rw [← ite_not, ite_sum_zero]
  refine .sum fun i => pays_one fun due ⟨⟨card, rivals, weight⟩, first, head⟩ => ?_
  --> i : ℕ
  --> due : IsDue (spell (dict_cursor 3 a (lead_entry (lead_start j + i))) + spell (dict_cursor 5 b y))
  --> x✝ : FindsWeight (lead_head j) a (lead_entry (lead_start j + i)) b y (spell (dict_cursor 3 a (lead_entry (lead_start j + i))) + spell (dict_cursor 5 b y)) ∧ firstName (spell (dict_cursor 3 a (lead_entry (lead_start j + i))) + spell (dict_cursor 5 b y)) = 1 + (4294967296 * b + y) ∧ common_head (graph_row (field_heads 1) (lead_entry (lead_start j + i))) (graph_row (field_heads 3) y) a b = lead_head j + a
  --> card : (noisePart (spell (dict_cursor 3 a (lead_entry (lead_start j + i))) + spell (dict_cursor 5 b y))).card = cursor_noise (dict_cursor 5 b y) + if lead_head j = 1 then 0 else 1
  --> rivals : noise_rivals (noise_hash 0 (if lead_head j = 1 then 0 else 1) ((if lead_head j = 1 then 1 else site_origin) + a - b) y) (if lead_head j = 1 then 0 else 1) ((if lead_head j = 1 then 1 else site_origin) + a - b) y 1 (turn_total - 1) ≠ 0
  --> first : firstName (spell (dict_cursor 3 a (lead_entry (lead_start j + i))) + spell (dict_cursor 5 b y)) = 1 + (4294967296 * b + y)
  --> head : common_head (graph_row (field_heads 1) (lead_entry (lead_start j + i))) (graph_row (field_heads 3) y) a b = lead_head j + a
  --> ⊢ (long)
  generalize dict_cursor 3 a _ = p, dict_cursor 5 b y = q at *
  --> p q : ℕ;  due : IsDue (spell p + spell q)
  --> x✝ : FindsWeight (lead_head j) a (lead_entry (lead_start j + i)) b y (spell p + spell q) ∧ firstName (spell p + spell q) = 1 + (4294967296 * b + y) ∧ …
  --> card : (noisePart (spell p + spell q)).card = cursor_noise q + if lead_head j = 1 then 0 else 1
  --> first : firstName (spell p + spell q) = 1 + (4294967296 * b + y)  ⊢ (long)
  have other : p ≠ mark_cursor 3 0 ∨ q ≠ mark_cursor 5 0 := not_and_or.1 fun eq => due.other <| by
    --> eq : p = mark_cursor 3 0 ∧ q = mark_cursor 5 0  ⊢ spell p + spell q = {markLabel 0} + {markLabel 0}
    rw [eq.1, eq.2, h.spell_mark (h.lt_total 3), h.spell_mark (h.lt_total 5)] <;> simp [h.marks]
  obtain ⟨μ, mem, -⟩ := exists_ne_zero_of_sum_ne_zero due.pos.ne'
  --> μ : Multiset ℕ;  mem : μ ∈ pairs.block (spell p + spell q)  ⊢ (long)
  rw [patternWeight, card, weight, ite_eq_left rivals, ite_eq_left head, h.survey_first_eq,
    ite_eq_left (And.intro first (Or.inr other))]
  generalize whole_ties .. = ties, cursor_noise q + _ = k
  --> ties k : ℕ
  --> ⊢ ↑turn_total / ↑ties / ↑k * blockValue (spell p + spell q) ≤ surveyUnit * ↑(if ties = 0 then 0 else turn_total * survey_block p q / (ties * k) + 1)
  split_ifs with zero
  --> zero : ties = 0  ⊢ ↑turn_total / ↑ties / ↑k * blockValue (spell p + spell q) ≤ surveyUnit * ↑0
  · simp [zero]
  --> zero : ¬ties = 0  ⊢ … ≤ surveyUnit * ↑(… + 1)
  grw [h.blockValue_le (by simp [← pairs.mem_block.1 mem]), surveyUnit, Nat.cast_succ,
    ← (cast_div_near ..).2]
  --> ⊢ ↑turn_total / ↑ties / ↑k * ((256 * product_unit 0 2) ^ 2 * ↑(survey_block p q)) ≤ (256 * product_unit 0 2) ^ 2 * (↑(turn_total * survey_block p q) / ↑(ties * k))
  exact le_of_eq (by push_cast; /-> ⊢ … = (256 * product_unit 0 2) ^ 2 * (↑turn_total * ↑(survey_block p q) / (↑ties * ↑k)) -/ ring)

/-- The hashes of a pattern's two parts give its weight. -/
theorem findsWeight (due : IsDue (α + β)) (hx : dictFind 3 a α < dict_count 3 0)
    (hy : dictFind 5 b β < dict_count 5 0) (some : α ≠ 0 ∧ β ≠ 0)
    (tops : α.sup / 2 = lead_top s + a ∧ β.sup / 2 = slot_mark + b)
    (kind : s = 1 ↔ α.sup / 2 < slot_mark)
    (low : s = 1 ∨ dict_twin 3 0 1 0 (dict_parent 3 (dictFind 3 a α)) < dict_size 1) :
    FindsWeight s a (dictFind 3 a α) b (dictFind 5 b β) (α + β) := by
  have hd := h.lt_total 3
  --> hd : 3 < dict_total
  have left := due.near α.sup (by simp [multiset_sup_mem some.1])
  --> left : Near 3 (siteOf α.sup) ∧ (slot_mark ≤ α.sup / 2 → Near 2 (siteOf α.sup))
  have right := due.near β.sup (by simp [multiset_sup_mem some.2])
  --> right : Near 3 (siteOf β.sup) ∧ (slot_mark ≤ β.sup / 2 → Near 2 (siteOf β.sup))
  have numbers : siteNumber (siteOf α.sup) + site_origin = (if s = 1 then 1 else site_origin) + a ∧
      siteNumber (siteOf β.sup) = b := by
    grind only [h.slot_eq left.1, h.slot_eq right.1, lead_top]
  -- One of the two tops is at the origin.
  have origin :
      (siteNumber (siteOf α.sup) = site_origin ∨ siteNumber (siteOf β.sup) = site_origin) ∧
        b ≤ site_origin := by
    have := Multiset.sup_add α β ▸ due.top
    --> this : max α.sup β.sup / 2 = slot_mark + site_origin
    unfold lead_top at tops
    --> tops : α.sup / 2 = (if s = 1 then 1 else slot_mark) + a ∧ β.sup / 2 = slot_mark + b
    split_ifs at tops numbers <;> omega
  have near : Near 3 (siteOf α.sup - siteOf β.sup) := by
    rw [(h.numbered left.1).number_eq_origin, (h.numbered right.1).number_eq_origin] at origin
    --> origin : (siteOf α.sup = 0 ∨ siteOf β.sup = 0) ∧ b ≤ site_origin
    obtain zero | zero := origin.1 <;> simp [zero, left.1, right.1.neg]
  -- Only the top of a lead can be a `ξ`.
  obtain ⟨ν, eq, parent, older, -, top⟩ := h.exists_cons hd hx some.1
  --> ν : Multiset ℕ;  eq : α = (dict_last 3 (dictFind 3 a α) + 2 * a) ::ₘ ν
  --> parent : dict_parent 3 (dictFind 3 a α) = dictFind 3 a ν;  older : dictFind 3 a ν < dict_count 3 0
  --> top : α.sup = dict_last 3 (dictFind 3 a α) + 2 * a
  have own {v} (same : v / 2 = α.sup / 2) := h.around_top (n := a) same (by grind only [lead_top])
  --> own : ∀ {v : ℕ}, v / 2 = α.sup / 2 → Around a (siteOf α.sup) v
  have rest (v) (mem : v ∈ ν) : Around a (siteOf α.sup) v ∧ ¬slot_mark ≤ v / 2 := by
    by_cases plain : s = 1
    --> plain : s = 1
    · obtain ⟨k, lt, ne, _⟩ :=
        h.of_mem hd hx (Multiset.mem_of_le eq.ge (Multiset.mem_cons_of_mem mem))
      --> k : ℕ;  lt : k < dict_size 3;  ne : k ≠ 0
      --> right✝ : v = dict_last 3 k + 2 * a ∧ dict_last 3 k ≤ dict_last 3 (dictFind 3 a α)
      have := ((h.automaton hd).parent_lt lt ne).2
      --> this : 2 ≤ dict_last 3 k
      rw [lead_top, ite_eq_left plain] at tops
      --> tops : α.sup / 2 = 1 + a ∧ β.sup / 2 = slot_mark + b
      exact ⟨own (by omega), by omega⟩
    --> plain : ¬s = 1
    rw [parent, h.twin_spelt (h.lt_total 1) a, zero_add, h.spelt_find hd older] at low
    --> low : s = 1 ∨ dictFind 1 a ν < dict_size 1
    exact (h.around_mem (h.lt_total 1) ⟨by grind only, (h.fits (left.2 (by omega))).inside⟩
      (low.resolve_left plain) mem).imp_right (by omega)
  rw [← top] at eq
  --> eq : α = α.sup ::ₘ ν
  have noise : (noisePart α).map siteOf = .replicate (if s = 1 then 0 else 1) (siteOf α.sup) := by
    nth_rw 1 [eq, noisePart, Multiset.filter_cons, Multiset.filter_eq_nil.2 (rest · · |>.2)]
    --> ⊢ Multiset.map siteOf ((if slot_mark ≤ α.sup / 2 then {α.sup} else 0) + 0) = …
    split_ifs <;> first | omega | simp
  constructor
  --> ⊢ (noisePart (α + β)).card = cursor_noise (dict_cursor 5 b (dictFind 5 b β)) + if s = 1 then 0 else 1
  · simpa [cursor_noise_eq, h.spell_cursor (h.lt_total 5) hy (origin.2.trans h.origin_le), add_comm,
      noisePart] using congr(($noise).card)
  --> ⊢ CountsTies (if s = 1 then 0 else 1) ((if s = 1 then 1 else site_origin) + a - b) (dictFind 3 a α) (dictFind 5 b β) (shapeWeight (Multiset.map siteOf (α + β)) (Multiset.map siteOf (noisePart (α + β))))
  nth_rw 1 [← numbers.1, ← numbers.2,
    (h.numbered left.1).number_sub (h.numbered right.1) (h.numbered near)]
  --> ⊢ CountsTies (if s = 1 then 0 else 1) (siteNumber (siteOf α.sup - siteOf β.sup)) (dictFind 3 a α) (dictFind 5 b β) …
  exact countsTies_leadShare h.marks.1 (fun g hg => h.shapeHash_eq hg hx hy
    (fun v mem => (Multiset.mem_cons.1 (Multiset.mem_of_le eq.le mem)).elim
      (fun _ => own (by omega)) (rest v · |>.1))
    (numbers.2 ▸ h.fits (right.2 (by omega))) near (by split_ifs <;> simp) noise) due.leads

/-! ## No pattern is missed -/

/-- If lines leave the push's place as it is, then they bring no new heads. -/
theorem pushTerm_left (top : slot_mark + b ≤ β.sup / 2) (ne : pushTerm 1 b (β + ρ) w ≠ 0) :
    pushTerm 1 b β w ≠ 0 := by
  have hd := h.lt_total 5
  --> hd : 5 < dict_total
  induction ρ using Multiset.induction with
  --> ne : pushTerm 1 b (β + 0) w ≠ 0
  | empty => rwa [add_zero] at ne
  | cons v ρ ih =>
    --> v : ℕ;  ih : pushTerm 1 b (β + ρ) w ≠ 0 → pushTerm 1 b β w ≠ 0;  ne : pushTerm 1 b (β + v ::ₘ ρ) w ≠ 0
    rw [Multiset.add_cons] at ne
    --> ne : pushTerm 1 b (v ::ₘ (β + ρ)) w ≠ 0
    have lt := (h.of_pushTerm one_lt_two ne).1.1
    --> lt : dictFind (4 + 1) b (v ::ₘ (β + ρ)) < dict_count (4 + 1) 0
    have high := Multiset.sup_add β ρ
    --> high : (β + ρ).sup = max β.sup ρ.sup
    obtain ⟨-, -, -, -, -, sup⟩ := h.exists_cons hd ((h.dict hd b).level lt)
      (by grind [slot_mark, h.sizes, Multiset.sup_zero, Nat.bot_eq_zero])
    --> sup : (β + ρ).sup = dict_last 5 (dictFind 5 b (β + ρ)) + 2 * b
    obtain ⟨⟨row, -⟩, i, hi, step⟩ := of_graph_step ((h.step_find_ne_zero hd).2 lt)
    --> row : dictFind 5 b (β + ρ) < graph_size (dict_graph 5 0);  i : ℕ
    --> hi : i < graph_width (dict_graph 5 0) (dictFind 5 b (β + ρ))
    --> step : graph_variable (dict_graph 5 0) (dictFind 5 b (β + ρ)) i = v - 2 * b
    have inherits := (h.inherits _ row i hi).resolve_left (by omega)
    --> inherits : push_inherits (dictFind 5 b (β + ρ)) (dict_step 5 (dictFind 5 b (β + ρ)) (graph_variable (dict_steps 5) (dictFind 5 b (β + ρ)) i)) = 1
    rw [dict_steps, step, ← h.find_cons hd] at inherits
    --> inherits : push_inherits (dictFind 5 b (β + ρ)) (dictFind 5 b (v ::ₘ (β + ρ))) = 1
    obtain ⟨-, i, hi, head⟩ := of_graph_step ne
    --> hi✝ : i✝ < graph_width (dict_graph 5 0) (dictFind 5 b (β + ρ))
    --> step : graph_variable (dict_graph 5 0) (dictFind 5 b (β + ρ)) i✝ = v - 2 * b
    --> hi : i < graph_width (push_graph 1) (dictFind (4 + 1) b (v ::ₘ (β + ρ)))
    --> head : graph_variable (push_graph 1) (dictFind (4 + 1) b (v ::ₘ (β + ρ))) i = w - 2 * b
    exact ih ((head ▸ passes_iff.1 inherits i hi :).resolve_left ne)

/-- The top of a placed factor is the origin's `ξ`, or else in the distant slot. -/
theorem of_takes {d l} (hd : d < dict_total) (lt : dictFind d (placeOf 0 α) α < dict_count d l)
    (some : α ≠ 0) :
    letI x := dictFind d (placeOf 0 α) α
    x < dict_count d 0 ∧ α.sup = dict_last d x + 2 * placeOf 0 α ∧
      dict_last d x / 2 = if slot_mark ≤ α.sup / 2 then slot_mark else 1 := by
  obtain ⟨-, -, -, -, top⟩ := h.exists_cons hd lt some
  --> top : 2 ≤ dict_last d (dictFind d (placeOf 0 α) α) ∧ α.sup = dict_last d (dictFind d (placeOf 0 α) α) + 2 * placeOf 0 α
  exact ⟨(h.dict hd 0).found lt, top.2, by grind only [placeOf, product_place]⟩

/-- The loops meet every pattern that is due. -/
theorem exists_meets (due : IsDue m) :
    ∃ y < dict_size 5, ∃ i < row_length (graph_row (push_graph 1) y), ∃ j < lead_count,
    letI s := word_slot (row_word (graph_row (push_graph 1) y) i)
    letI b := site_origin - (s + lead_top (lead_head j) - lead_head j - slot_mark)
    s ≠ 0 ∧ ∃ i < lead_length j,
      Meets (lead_head j) (s + b - lead_head j) (lead_entry (lead_start j + i)) b y m := by
  have hd := h.lt_total 3
  --> hd : 3 < dict_total
  have he := h.lt_total 5
  --> he : 5 < dict_total
  have marked {β} (takes : Takes 0 3 β) (some : β ≠ 0) : β.sup / 2 = slot_mark + placeOf 0 β := by
    obtain ⟨hy, _⟩ := h.of_takes he takes some
    --> hy : dictFind 5 (placeOf 0 β) β < dict_count 5 0
    --> right✝ : β.sup = dict_last 5 (dictFind 5 (placeOf 0 β) β) + 2 * placeOf 0 β ∧ dict_last 5 (dictFind 5 (placeOf 0 β) β) / 2 = if slot_mark ≤ β.sup / 2 then slot_mark else 1
    grind only [h.nearby 5 he _ hy, h.leads.1, (h.find_eq_zero (n := placeOf 0 β) he).not.2 some]
  -- We take the pattern's first split,
  obtain ⟨α, β, rfl, touch, first⟩ := h.exists_first due.pos fun β ρ v takes some =>
    fieldTerm_push one_lt_two ▸ h.pushTerm_left (marked takes some).ge
  --> α β : Multiset ℕ;  due : IsDue (α + β);  touch : Touch α β;  first : firstName (α + β) = splitName α β
  --> ⊢ ∃ y < dict_size 5, ∃ i < …, ∃ j < lead_count, … ∧ ∃ i_1 < lead_length j, Meets (lead_head j) … (lead_entry (lead_start j + i_1)) … y (α + β)
  rw [splitName, ite_eq_left touch, numberOf] at first
  --> first : firstName (α + β) = 1 + (4294967296 * placeOf 0 β + fieldFind 3 (placeOf 0 β) β)
  have takes := h.takes_of_touch touch
  --> takes : Takes 0 1 α ∧ Takes 0 3 β
  obtain ⟨someα, someβ, both⟩ := touch
  --> someα : α ≠ 0;  someβ : β ≠ 0
  --> both : ∃ s, fieldTerm 1 (placeOf 0 α) α (2 * s) ≠ 0 ∧ fieldTerm 3 (placeOf 0 β) β (2 * s) ≠ 0
  obtain ⟨hx, supα, lastα⟩ := h.of_takes hd takes.1 someα
  --> hx : dictFind 3 (placeOf 0 α) α < dict_count 3 0
  --> supα : α.sup = dict_last 3 (dictFind 3 (placeOf 0 α) α) + 2 * placeOf 0 α
  --> lastα : dict_last 3 (dictFind 3 (placeOf 0 α) α) / 2 = if slot_mark ≤ α.sup / 2 then slot_mark else 1
  obtain ⟨hy, -⟩ := h.of_takes he takes.2 someβ
  --> hy : dictFind 5 (placeOf 0 β) β < dict_count 5 0
  specialize marked takes.2 someβ
  --> marked : β.sup / 2 = slot_mark + placeOf 0 β
  generalize placeOf 0 α = a, placeOf 0 β = b at *
  -- and the common head that the certificate finds. The lead is on that head's list.
  --> a b : ℕ;  marked : β.sup / 2 = slot_mark + b
  --> first : firstName (α + β) = 1 + (4294967296 * b + fieldFind 3 b β)
  --> both : ∃ s, fieldTerm 1 a α (2 * s) ≠ 0 ∧ fieldTerm 3 b β (2 * s) ≠ 0
  --> hx : dictFind 3 a α < dict_count 3 0;  supα : α.sup = dict_last 3 (dictFind 3 a α) + 2 * a
  --> lastα : dict_last 3 (dictFind 3 a α) / 2 = if slot_mark ≤ α.sup / 2 then slot_mark else 1
  --> hy : dictFind 5 b β < dict_count 5 0
  obtain ⟨left, right⟩ := (common_head_spec (a := a) (b := b)
    (isRow_graph (dict_graph 3 0) (dictFind 3 a α))
    (isRow_graph (push_graph 1) (dictFind 5 b β))).resolve_right (common_head_ne_zero.2 both ·.1)
  --> left : findWord step_word (graph_row (dict_graph 3 0) (dictFind 3 a α)) (common_head (graph_row (dict_graph 3 0) (dictFind 3 a α)) (graph_row (push_graph 1) (dictFind 5 b β)) a b - a) ≠ 0
  --> right : findWord step_word (graph_row (push_graph 1) (dictFind 5 b β)) (common_head (graph_row (dict_graph 3 0) (dictFind 3 a α)) (graph_row (push_graph 1) (dictFind 5 b β)) a b - b) ≠ 0
  generalize common : common_head .. = s at left right
  -- The lead's part is in the list for that head, and the head is in the row of the push's part.
  --> s : ℕ
  --> common : common_head (graph_row (dict_graph 3 0) (dictFind 3 a α)) (graph_row (push_graph 1) (dictFind 5 b β)) a b = s
  --> left : findWord step_word (graph_row (dict_graph 3 0) (dictFind 3 a α)) (s - a) ≠ 0
  --> right : findWord step_word (graph_row (push_graph 1) (dictFind 5 b β)) (s - b) ≠ 0
  obtain ⟨⟨row, _, -⟩, i, hi, head⟩ := of_graph_step (graph_step_eq_zero.not.2 left)
  --> row : dictFind 3 a α < graph_size (dict_graph 3 0);  left✝ : 2 ≤ 2 * s - 2 * a;  i : ℕ
  --> hi : i < graph_width (dict_graph 3 0) (dictFind 3 a α)
  --> head : graph_variable (dict_graph 3 0) (dictFind 3 a α) i = 2 * s - 2 * a
  have listed := (h.lists _ row i hi).resolve_left (by grind only)
  --> listed : lead_listed (dictFind 3 a α) (graph_variable (dict_steps 3) (dictFind 3 a α) i / 2) = 1
  rw [dict_steps, head, show (2 * s - 2 * a) / 2 = s - a by omega] at listed
  --> listed : lead_listed (dictFind 3 a α) (s - a) = 1
  obtain ⟨hj, head, hi, entry, top, low⟩ := (passes_iff.1 listed).resolve_left (by omega)
  --> hj : lead_list (s - a) < lead_count;  head : lead_head (lead_list (s - a)) = s - a
  --> hi : lead_search (dictFind 3 a α) (lead_list (s - a)) 0 (lead_length (lead_list (s - a))) < lead_length (lead_list (s - a))
  --> entry : lead_entry (lead_start (lead_list (s - a)) + lead_search (dictFind 3 a α) (lead_list (s - a)) 0 (lead_length (lead_list (s - a)))) = dictFind 3 a α
  --> top : dict_last 3 (dictFind 3 a α) / 2 = lead_top (s - a)
  --> low : s - a = 1 ∨ dict_twin 3 0 1 0 (dict_parent 3 (dictFind 3 a α)) < dict_size 1
  obtain ⟨slot, i, lt, word⟩ := of_findWord right
  -- The highest `ξ` is at the origin, which fixes the places of both.
  --> hi✝ : i✝ < graph_width (dict_graph 3 0) (dictFind 3 a α)
  --> head✝ : graph_variable (dict_graph 3 0) (dictFind 3 a α) i✝ = 2 * s - 2 * a
  --> slot : word_slot (findWord step_word (graph_row (push_graph 1) (dictFind 5 b β)) (s - b)) = s - b
  --> lt : i < row_length (graph_row (push_graph 1) (dictFind 5 b β))
  --> word : step_word (row_start (graph_row (push_graph 1) (dictFind 5 b β)) - i) = findWord step_word (graph_row (push_graph 1) (dictFind 5 b β)) (s - b)
  have places := And.intro ((isRow_graph _ _).slot_add right).2 (Multiset.sup_add α β ▸ due.top)
  --> places : b < s ∧ max α.sup β.sup / 2 = slot_mark + site_origin
  have sizes : slot_mark = site_count + site_origin ∧ site_origin < site_count ∧
      site_count < 2 ^ 15 := by
    grind only [slot_mark, site_origin, h.sizes]
  refine ⟨_, hy, i, lt, _, hj, ?_⟩
  rw [row_word, word, slot, head, show site_origin - _ = b by omega,
    show s - b + b - (s - a) = a by omega]
  --> ⊢ s - b ≠ 0 ∧ ∃ i < lead_length (lead_list (s - a)), Meets (s - a) a (lead_entry (lead_start (lead_list (s - a)) + i)) b (dictFind 5 b β) (α + β)
  refine ⟨by omega, _, hi, ?_⟩
  --> ⊢ Meets (s - a) a (lead_entry (lead_start (lead_list (s - a)) + lead_search (dictFind 3 a α) (lead_list (s - a)) 0 (lead_length (lead_list (s - a))))) b (dictFind 5 b β) (α + β)
  rw [entry, Meets, h.spell_cursor hd hx (by omega), h.spell_cursor he hy (by omega)]
  --> ⊢ α + β = α + β ∧ FindsWeight (s - a) a (dictFind 3 a α) b (dictFind 5 b β) (α + β) ∧ firstName (α + β) = 1 + (4294967296 * b + dictFind 5 b β) ∧ common_head (graph_row (field_heads 1) (dictFind 3 a α)) (graph_row (field_heads 3) (dictFind 5 b β)) a b = s - a + a
  refine ⟨rfl, h.findsWeight due hx hy ⟨someα, someβ⟩ (by omega) ?_ low, first,
    common.trans (by omega)⟩
  --> ⊢ s - a = 1 ↔ α.sup / 2 < slot_mark
  grind only [lead_top, h.sizes]

/-- **The total pays for every pattern.** -/
theorem pays : Pays kinetic_total fun _ => True := by
  have all : kinetic_total = ∑ y ∈ range (dict_size 5),
      letI row := graph_row (push_graph 1) y
      ∑ i ∈ range (row_length row), ∑ j ∈ range lead_count,
        kinetic_head j y (word_slot (row_word row i)) := by
    rw [kinetic_total, ← sum_range_strides 511 (n := dict_size 5)]
    --> ⊢ ∑ b ∈ range 512, ∑ a ∈ range 31, kinetic_part b a = ∑ a ∈ range (511 + 1), ∑ j ∈ range ((dict_size 5 + 511 - a) / (511 + 1)), ∑ i ∈ range (row_length (graph_row (push_graph 1) ((511 + 1) * j + a))), ∑ j_1 ∈ range lead_count, kinetic_head j_1 ((511 + 1) * j + a) (word_slot (row_word (graph_row (push_graph 1) ((511 + 1) * j + a)) i))
    simp only [kinetic_part, sum_comm (s := range 31), ← sum_range_strides 30 (n := lead_count)]
  rw [all]
  --> ⊢ Pays (∑ y ∈ range (dict_size 5), ∑ i ∈ range (row_length (graph_row (push_graph 1) y)), ∑ j ∈ range lead_count, kinetic_head j y (word_slot (row_word (graph_row (push_graph 1) y) i))) fun x => True
  refine fun T hT => Pays.sum (fun y => .sum fun i => .sum fun j T hT => ?_) T
    fun m mem => ⟨(hT m mem).1, h.exists_meets (hT m mem).1⟩
  --> T✝ : Finset (Multiset ℕ);  hT✝ : ∀ m ∈ T✝, IsDue m ∧ (fun x => True) m;  y i j : ℕ
  --> T : Finset (Multiset ℕ)
  --> ⊢ ∑ m ∈ T, patternWeight m * blockValue m ≤ surveyUnit * ↑(kinetic_head j y …)
  rw [kinetic_head]
  --> ⊢ … ≤ surveyUnit * ↑(if word_slot … = 0 then 0 else kinetic_list j (word_slot (row_word (graph_row (push_graph 1) y) i) + (site_origin - (word_slot (row_word (graph_row (push_graph 1) y) i) + lead_top (lead_head j) - lead_head j - slot_mark)) - lead_head j) y (site_origin - (word_slot (row_word (graph_row (push_graph 1) y) i) + lead_top (lead_head j) - lead_head j - slot_mark)))
  split_ifs with zero
  --> zero : word_slot (row_word (graph_row (push_graph 1) y) i) = 0
  --> ⊢ ∑ m ∈ T, patternWeight m * blockValue m ≤ surveyUnit * ↑0
  · rw [Nat.cast_zero, mul_zero, sum_eq_zero fun m mem => absurd zero (hT m mem).2.1]
  --> zero : ¬word_slot (row_word (graph_row (push_graph 1) y) i) = 0
  --> ⊢ … ≤ surveyUnit * ↑(kinetic_list j … y …)
  · exact h.pays_list T fun m mem => (hT m mem).imp_right And.right

end KineticFacts

end Jellium.Flow

end Flow.KineticFacts

/-! # Part 20. Computing its fourth moments

These sections evaluate the sum in `Flow.Quartet`. For one polynomial `p`, it comes to

  `mean (p ^ 4) = mean p ^ 4 + 6 * ∑ μ, μ! * ∑ r s, chance μ r s * duet μ r * duet μ s`.

Here `duet μ r` adds up the diagrams of `(p * p)[μ] / μ!` that have the *grade* `r`. That is 0
unless one of their lines is at least as rare as every variable of `μ`, and `chance μ 0 s = 0`. This
is the whole gain, since nearly all `μ` have only diagrams of the grade 0. Our words are musical.

| a       | is                                                         | see                  |
|---------|------------------------------------------------------------|----------------------|
| *note*  | a variable, numbered from the commonest to the rarest      | `NoteFacts`          |
| *tone*  | a monomial of `p`, or of one of its Taylor coefficients    | `ToneFacts`          |
| *voice* | a polynomial `p` whose square we need                      | `VoiceFacts`         |
| *duet*  | two of the four factors, with the lines between them       | `DuetFacts`, `Grade` |
| *chord* | the monomial `μ` of the lines from one duet to the other   | `ChordFacts`         |
| *motif* | the pattern of a chord                                     | `MotifFacts`         |

Most probes need only upper bounds, at a few tilts, so a majorant can serve for most of their motifs
(`FourthFacts`). The nearest bond needs whole polynomials in two tilts. There the checker tabulates
each Taylor coefficient of the duets for a *batch* of chords, and takes the dot products of those
*columns* (`Column`, `QuartetFacts`, `BatchFacts`). `StateFacts` collects these last three parts.
-/

section Flow.NoteFacts

/-! # A probe's variables, ranked

For a moment of order 4 the certificate numbers the variables of the probe's dictionary again, as
*notes*, from the commonest to the rarest. Images under its fold have the same rank.

The dictionaries `d = 2 * e` and `d = 2 * e + 1` have the same notes. -/

open Numerics Finset MvPolynomial Jellium.Crystal

namespace Jellium.Flow

variable {d e g n p s t v x : ℕ} {μ ν : Multiset ℕ}

/-- The assertions about the notes. -/
structure NoteFacts : Prop extends UnionFacts where
  notes : ∀ d < dict_total, letI e := d / 2
    note_slots e = 0 ∨
      (∀ s < note_slots e, note_site e s < site_count ∧ note_slot e (note_site e s) = s) ∧
      ∀ x < dict_size d, x = 0 ∨ note_listed e (dict_last d x / 2) = 1
  ranks : ∀ e < dict_total / 2, rank_end e 0 = 0 ∧ ∀ t < note_slots e + 1,
    rank_start e t ≤ rank_end e t ∧ ∀ s < note_slots e, letI own := rank_end e (s + 1)
      if s < rank_start e t then own < rank_end e t
      else if s < rank_end e t then own = rank_end e t else rank_end e t < own
  kept : ∀ p < union_count, ∀ g < fold_order (probe_fold p), ∀ s < note_slots (union_dict p / 2),
    rank_kept (union_dict p / 2) (probe_fold p) g s = 1

/-- The dictionary has notes. -/
structure IsNoted (d : ℕ) : Prop where
  lt : d < dict_total
  some : note_slots (d / 2) ≠ 0

/-- The label of each of their slots. Those beyond the certificate's stand for all the others. -/
noncomputable def noteSlot (e : ℕ) : Equiv.Perm ℕ :=
  Classical.epsilon fun f => ∀ s < note_slots e, f s = note_site e s + site_origin

/-- The label of each note. -/
@[simps] noncomputable def noteLabel (e : ℕ) : Equiv.Perm ℕ where
  toFun v := 2 * noteSlot e (v / 2) + v % 2
  invFun v := 2 * (noteSlot e).symm (v / 2) + v % 2
  left_inv v := by simp [Nat.mul_add_div, Nat.div_add_mod]
  right_inv v := by simp [Nat.mul_add_div, Nat.div_add_mod]

/-- A polynomial, written in notes. -/
noncomputable def inNotes (e : ℕ) : Poly lattice_dim →ₐ[ℝ] MvPolynomial ℕ ℝ :=
  rename ((noteLabel e).symm ∘ label)

/-- The number of a monomial of notes. -/
noncomputable def noteFind (d : ℕ) (μ : Multiset ℕ) : ℕ :=
  dictFind d site_origin (μ.map (noteLabel (d / 2)))

@[simp] theorem noteFind_zero : noteFind d 0 = 0 := by simp [noteFind]

/-- How many of the dictionary's levels hold that monomial. -/
noncomputable abbrev levels (d : ℕ) (μ : Multiset ℕ) : ℕ := note_levels d (noteFind d μ)

/-- All its monomials. -/
noncomputable def noteTerms (d : ℕ) : Finset (Multiset ℕ) :=
  Classical.epsilon fun S => ∀ μ, μ ∈ S ↔ 0 < levels d μ

/-- The site of a slot. -/
noncomputable def noteSite (e s : ℕ) : Site lattice_dim := siteOf (2 * noteSlot e s)

/-- The rank of a site. -/
noncomputable def siteRank (e : ℕ) (i : Site lattice_dim) : ℕ :=
  {s ∈ range (note_slots e) | noteSite e s = i}.sup fun s => rank_end e (s + 1)

/-- The rank of a note. -/
noncomputable def noteRank (e v : ℕ) : ℕ := siteRank e (noteSite e (v / 2))

/-- The weight of some slots under the fold of probe `p`. -/
noncomputable def noteWeight (p : ℕ) (r : Multiset ℕ) : ℝ :=
  foldWeight (probe_fold p) (r.map (noteSite (union_dict p / 2)))

namespace NoteFacts

variable (h : NoteFacts)
include h

/-- Writing in notes merely renames the variables. -/
theorem exists_unnoted (d μ) : ∃ ν, noteFind d μ = varFind d site_origin ν ∧ μ.card = ν.card ∧
    ∀ P, jet μ (inNotes (d / 2) P) = jet ν P := by
  have bij := (noteLabel (d / 2)).symm.bijective.comp h.label_bijective
  --> bij : Function.Bijective (⇑(Equiv.symm (noteLabel (d / 2))) ∘ label)
  obtain ⟨ν, rfl⟩ := Multiset.map_surjective_of_surjective bij.2 μ
  --> ν : Multiset (Var lattice_dim)
  --> ⊢ ∃ ν_1, noteFind d (Multiset.map (⇑(Equiv.symm (noteLabel (d / 2))) ∘ label) ν) = varFind d site_origin ν_1 ∧ (Multiset.map (⇑(Equiv.symm (noteLabel (d / 2))) ∘ label) ν).card = ν_1.card ∧ ∀ (P : Poly lattice_dim), (jet (Multiset.map (⇑(Equiv.symm (noteLabel (d / 2))) ∘ label) ν)) ((inNotes (d / 2)) P) = (jet ν_1) P
  exact ⟨ν, by simp only [noteFind, Multiset.map_map, Function.comp, Equiv.apply_symm_apply],
    ν.card_map _, fun P => by rw [inNotes, jet_rename bij.1]⟩

theorem mean_inNotes (P) : mean (inNotes e P) = mean P :=
  mean_rename ((noteLabel e).symm.injective.comp h.label_bijective.1) P

/-! ## Monomials -/

section Dictionary

variable (hd : IsNoted d)
include hd

theorem noteSlot_eq :
    ∀ s < note_slots (d / 2), noteSlot (d / 2) s = note_site (d / 2) s + site_origin := by
  have sites := ((h.notes d hd.lt).resolve_left hd.some).1
  --> sites : ∀ s < note_slots (d / 2), note_site (d / 2) s < site_count ∧ note_slot (d / 2) (note_site (d / 2) s) = s
  obtain ⟨f, hf⟩ := Equiv.Perm.exists_extending_pair (α := Fin (note_slots (d / 2))) _
    (note_site (d / 2) · + site_origin) Fin.val_injective
    fun u v => by grind only [sites u u.2, sites v v.2]
  --> f : Equiv.Perm ℕ;  hf : ∀ (a : Fin (note_slots (d / 2))), f ↑a = note_site (d / 2) ↑a + site_origin
  exact Classical.epsilon_spec (p := fun f : Equiv.Perm ℕ => ∀ s < _, f s = _)
    ⟨f, fun s lt => hf ⟨s, lt⟩⟩

/-- So we still have a dictionary. -/
theorem noteDict : IsDictionary (noteFind d) (dict_count d) :=
  (h.dict hd.lt _).comp (noteLabel _).bijective

theorem lt_levels : n < note_levels d x ↔ x < dict_count d n := by
  have down {m n} (le : m ≤ n) := h.anti hd.lt le
  --> down : ∀ {m n : ℕ}, m ≤ n → dict_count d n ≤ dict_count d m
  rw [note_levels, ← card_filter]
  --> ⊢ n < #({i ∈ range dict_levels | x < dict_count d i}) ↔ x < dict_count d n
  refine ⟨fun lt => not_le.1 fun _ => lt.not_ge ((card_le_card ?_).trans_eq (card_range n)),
    fun lt => (card_range (n + 1)).ge.trans (card_le_card ?_)⟩
  --> lt : n < #({i ∈ range dict_levels | x < dict_count d i});  x✝ : dict_count d n ≤ x
  --> ⊢ {i ∈ range dict_levels | x < dict_count d i} ⊆ range n
  exacts [fun m => by grind [@down n m], fun m => by grind [@down m n, dict_count.eq_1 d n]]

theorem mem_terms : ∀ μ, μ ∈ noteTerms d ↔ 0 < levels d μ :=
  Classical.epsilon_spec (p := fun S : Finset _ => ∀ μ, μ ∈ S ↔ _)
    (((h.noteDict hd).exists_level 0).imp fun _ hS μ => (hS.1 μ).trans (h.lt_levels hd).symm)

theorem within_terms {P} (found : ∀ μ, jet μ P ≠ 0 → 0 < levels d μ) : Within (noteTerms d) P :=
  (h.noteDict hd).within (fun μ => (h.mem_terms hd μ).trans (h.lt_levels hd))
    fun μ ne => (h.lt_levels hd).1 (found μ ne)

theorem levels_zero : 0 < levels d 0 :=
  (h.lt_levels hd).2 (noteFind_zero.trans_lt (h.counts _ hd.lt).1)

/-- Each further variable costs a level. -/
theorem levels_add (μ ν) : levels d (μ + ν) ≤ levels d μ - ν.card := by
  have step (v μ) : levels d (v ::ₘ μ) ≤ levels d μ - 1 := le_of_forall_lt fun _ lt =>
    Nat.lt_sub_of_add_lt ((h.lt_levels hd).2 ((h.noteDict hd).level ((h.lt_levels hd).1 lt)))
  induction ν using Multiset.induction with
  --> ⊢ levels d (μ + 0) ≤ levels d μ - Multiset.card 0
  | empty => simp
  --> v : ℕ;  ih : levels d (μ + ν) ≤ levels d μ - ν.card
  --> ⊢ levels d (μ + v ::ₘ ν) ≤ levels d μ - (v ::ₘ ν).card
  | cons v ν ih => grw [Multiset.add_cons, step, ih, Multiset.card_cons, Nat.sub_sub]

theorem levels_anti (le : μ ≤ ν) : levels d ν ≤ levels d μ :=
  (exists_add_of_le le).elim fun _ eq => eq ▸ (h.levels_add hd ..).trans tsub_le_self

theorem card_lt (lt : n < levels d μ) : μ.card + n < dict_levels := by
  have := zero_add μ ▸ h.levels_add hd 0 μ
  --> this : levels d μ ≤ levels d 0 - μ.card
  exact (ite_ne_right_iff.1 ((h.lt_levels hd).1 (show μ.card + n < levels d 0 by omega)).ne_bot).1

theorem step_eq (hv : v / 2 < note_slots (d / 2)) :
    note_step d (noteFind d μ) v = noteFind d (v ::ₘ μ) := by
  simp [noteFind, note_step, h.find_cons hd.lt, h.noteSlot_eq hd _ hv, mul_add, add_right_comm]

theorem noteFind_eq_zero : noteFind d μ = 0 ↔ μ = 0 := by simp [noteFind, h.find_eq_zero hd.lt]

/-- Induction along the spelling. -/
theorem spelling {motive : ∀ μ, 0 < levels d μ → Prop} (zero : motive 0 (h.levels_zero hd))
    (cons : ∀ v μ pos pos', v / 2 < note_slots (d / 2) → (letI x := noteFind d (v ::ₘ μ)
      ¬x ≤ noteFind d μ ∧ dict_parent d x = noteFind d μ ∧
        dict_last d x = 2 * note_site (d / 2) (v / 2) + v % 2) →
      motive μ pos → motive (v ::ₘ μ) pos') (μ pos) : motive μ pos := by
  have lt := (h.lt_levels hd).1 pos
  --> lt : noteFind d μ < dict_count d 0
  generalize eq : noteFind d μ = x at lt
  --> x : ℕ;  eq : noteFind d μ = x;  lt : x < dict_count d 0
  induction x, lt using (h.automaton hd.lt).induction generalizing μ with
  --> pos✝ : 0 < dict_count d 0;  eq : noteFind d μ = 0
  | zero => simpa only [(h.noteFind_eq_zero hd).1 eq]
  | cons x lt ne older ih => ?_
  --> ne : x ≠ 0;  older : dict_parent d x < x
  --> ih : ∀ (μ : Multiset ℕ) (pos : 0 < levels d μ), noteFind d μ = dict_parent d x → motive μ pos
  obtain ⟨ν, parent⟩ := (h.noteDict hd).surj _ (older.trans lt)
  --> ν : Multiset ℕ;  parent : noteFind d ν = dict_parent d x
  have listed := passes_iff.1 ((((h.notes d hd.lt).resolve_left hd.some).2 x lt).resolve_left ne)
  --> listed : note_slot (d / 2) (dict_last d x / 2) < note_slots (d / 2) ∧ note_site (d / 2) (note_slot (d / 2) (dict_last d x / 2)) = dict_last d x / 2
  obtain ⟨v, note, last⟩ :
      ∃ v, v / 2 < note_slots (d / 2) ∧ 2 * note_site (d / 2) (v / 2) + v % 2 = dict_last d x :=
    ⟨2 * note_slot (d / 2) (dict_last d x / 2) + dict_last d x % 2,
      by simp [Nat.mul_add_div, listed, Nat.div_add_mod]⟩
  obtain rfl : v ::ₘ ν = μ := (h.noteDict hd).inj (eq ▸ lt) <| by
    --> ⊢ noteFind d (v ::ₘ ν) = noteFind d μ
    rw [← h.step_eq hd note, note_step, parent, last, (h.automaton hd.lt).tree x lt ne, eq]
  --> ⊢ motive (v ::ₘ ν) pos
  exact cons _ _ ((h.lt_levels hd).2 (parent ▸ older.trans lt)) _ note
    (by simp [eq, parent, older, last]) (ih _ _ parent)

variable (pos : 0 < levels d μ)
include pos

theorem note_lt : ∀ v ∈ μ, v / 2 < note_slots (d / 2) := by
  induction μ, pos using h.spelling hd <;> grind

theorem node_values : dict_degree d (noteFind d μ) = μ.card ∧
    (dict_factorial d (noteFind d μ) : ℝ)⁻¹ = lineWeight μ := by
  simpa only [lineWeight_map (noteLabel _).injective, Multiset.card_map] using!
    h.node_eq hd.lt ((h.lt_levels hd).1 pos)

omit pos in
theorem isNoted_succ (even : d % 2 = 0) : IsNoted (d + 1) :=
  ⟨by grind only [h.patterns.1, hd.lt], (show d / 2 = (d + 1) / 2 by omega) ▸ hd.some⟩

/-- The next dictionary holds the monomial's pattern. -/
theorem levels_pattern (even : d % 2 = 0) : 0 < levels (d + 1) (μ.map pairs.slot) := by
  rw [h.lt_levels (h.isNoted_succ hd even), noteFind, show (d + 1) / 2 = d / 2 by omega]
  --> ⊢ dictFind (d + 1) site_origin (Multiset.map (⇑(noteLabel (d / 2))) (Multiset.map pairs.slot μ)) < dict_count (d + 1) 0
  simpa [Nat.mul_add_div, dict_size] using h.pattern_lt hd.lt ((h.lt_levels hd).1 pos) even

/-! ## Ranks -/

omit pos
variable (hs : s < note_slots (d / 2))
include hs

theorem noteSite_eq : noteSite (d / 2) s = numberedSite (note_site (d / 2) s) := by
  have slot : noteSlot (d / 2) s = slotLabel (numberedSite (note_site (d / 2) s), false) := by
    rw [h.slotLabel_spec.2 _ _ (isNumbered_numberedSite _), slotNumber, h.noteSlot_eq hd s hs,
      siteNumber_numberedSite (((h.notes d hd.lt).resolve_left hd.some).1 s hs).1]
    --> ⊢ note_site (d / 2) s + site_origin = (note_site (d / 2) s + if false = true then site_count else 0) + site_origin
    rfl
  rw [noteSite, siteOf, Nat.mul_div_cancel_left _ two_pos, slot,
    Function.leftInverse_invFun h.slotLabel_spec.1.1]

theorem siteRank_eq : siteRank (d / 2) (noteSite (d / 2) s) = rank_end (d / 2) (s + 1) := by
  have back {s} (hs : s < note_slots (d / 2)) :
      note_slot (d / 2) (siteNumber (noteSite (d / 2) s)) = s := by
    obtain ⟨lt, eq⟩ := ((h.notes d hd.lt).resolve_left hd.some).1 s hs
    --> lt : note_site (d / 2) s < site_count;  eq : note_slot (d / 2) (note_site (d / 2) s) = s
    rw [h.noteSite_eq hd hs, siteNumber_numberedSite lt, eq]
  rw [siteRank, show filter .. = {s} by clear * - back hs; grind, sup_singleton]

end Dictionary

variable (hp : p < union_count) (hd : IsNoted (union_dict p))
include hp hd

/-- The probe's symmetries preserve the ranks. -/
theorem siteRank_fold (hg : g < fold_order (probe_fold p)) (i) :
    siteRank (union_dict p / 2) (foldSite (probe_fold p) g i) = siteRank (union_dict p / 2) i := by
  let S := noteSite (union_dict p / 2) '' .Iio (note_slots (union_dict p / 2))
  have listed : ∀ i ∈ S, foldSite (probe_fold p) g i ∈ S ∧
      siteRank (union_dict p / 2) (foldSite (probe_fold p) g i) =
        siteRank (union_dict p / 2) i := by
    rintro _ ⟨s, hs, rfl⟩
    --> s : ℕ;  hs : s ∈ Set.Iio (note_slots (union_dict p / 2))
    --> ⊢ foldSite (probe_fold p) g (noteSite (union_dict p / 2) s) ∈ S ∧ siteRank (union_dict p / 2) (foldSite (probe_fold p) g (noteSite (union_dict p / 2) s)) = siteRank (union_dict p / 2) (noteSite (union_dict p / 2) s)
    obtain ⟨near, listed, same⟩ := passes_iff.1 (h.kept p hp g hg s hs)
    --> near : site_distance (fold_shift (probe_fold p) g) + site_distance (note_site (union_dict p / 2) s) < site_reach
    --> listed : note_listed (union_dict p / 2) (fold_shift (probe_fold p) g + turn_site (fold_turn (probe_fold p) g) (note_site (union_dict p / 2) s) - site_origin) = 1
    --> same : rank_end (union_dict p / 2) (note_slot (union_dict p / 2) (fold_shift (probe_fold p) g + turn_site (fold_turn (probe_fold p) g) (note_site (union_dict p / 2) s) - site_origin) + 1) = rank_end (union_dict p / 2) (s + 1)
    obtain ⟨lt, eq⟩ := passes_iff.1 listed
    --> lt : note_slot (union_dict p / 2) (fold_shift (probe_fold p) g + turn_site (fold_turn (probe_fold p) g) (note_site (union_dict p / 2) s) - site_origin) < note_slots (union_dict p / 2)
    --> eq : note_site (union_dict p / 2) (note_slot (union_dict p / 2) (fold_shift (probe_fold p) g + turn_site (fold_turn (probe_fold p) g) (note_site (union_dict p / 2) s) - site_origin)) = fold_shift (probe_fold p) g + turn_site (fold_turn (probe_fold p) g) (note_site (union_dict p / 2) s) - site_origin
    rw [h.siteRank_eq hd hs, h.noteSite_eq hd hs, ← h.mirrors.toFoldFacts.foldSite_eq
      (h.mirrors.mirrors p hp).1 hg (((h.notes _ hd.lt).resolve_left hd.some).1 s hs).1 near, ← eq,
      ← h.noteSite_eq hd lt, h.siteRank_eq hd lt]
    --> ⊢ noteSite (union_dict p / 2) (note_slot (union_dict p / 2) (fold_shift (probe_fold p) g + turn_site (fold_turn (probe_fold p) g) (note_site (union_dict p / 2) s) - site_origin)) ∈ S ∧ rank_end (union_dict p / 2) (note_slot (union_dict p / 2) (fold_shift (probe_fold p) g + turn_site (fold_turn (probe_fold p) g) (note_site (union_dict p / 2) s) - site_origin) + 1) = rank_end (union_dict p / 2) (s + 1)
    exact ⟨⟨_, lt, rfl⟩, same⟩
  refine (em (i ∈ S)).elim (listed i · |>.2) fun out => ?_
  -- They permute the listed sites, and so also the others, which have rank zero.
  --> out : i ∉ S
  have inj : (foldSite (probe_fold p) g).Injective :=
    (add_right_injective _).comp (h.isTurn (h.mirrors.turn_lt hp hg)).bijective.1
  have onto := ((Set.toFinite S).injOn_iff_bijOn_of_mapsTo (listed · · |>.1)).1 inj.injOn
  --> onto : Set.BijOn (foldSite (probe_fold p) g) S S
  have zero {i} (out : i ∉ S) : siteRank (union_dict p / 2) i = 0 :=
    (Finset.sup_eq_bot_iff ..).2 fun s mem =>
      (out ⟨s, (mem_filter.1 mem).imp_left mem_range.1⟩).elim
  rw [zero out, zero (by rwa [← onto.image_eq, inj.mem_set_image])]

/-- **Folding the sum over all chords**, if the images of the factors are multiples of `Q`. -/
theorem hasSum_folded {S} {P : ℕ → Poly lattice_dim} {Q : ℕ → ℕ → MvPolynomial ℕ ℝ} {c : ℕ → ℕ → ℝ}
    (hP : ∀ n, Within S (inNotes (union_dict p / 2) (P n))) (hQ : ∀ g n, Within S (Q g n))
    (image : ∀ g < fold_order (probe_fold p), ∀ n,
      inNotes (union_dict p / 2) (foldMap (probe_fold p) g (P n)) = c g n • Q g n) :
    HasSum (fun μ => ∑ g ∈ range (fold_order (probe_fold p)), (∏ n ∈ range 4, c g n) *
      (noteWeight p (slots μ) / lineWeight μ * chordSum (noteRank (union_dict p / 2)) S μ (Q g)))
      (fold_order (probe_fold p) * (mean (∏ n ∈ range 4, P n) - ∏ n ∈ range 4, mean (P n))) := by
  have same (g) := h.siteRank_fold (g := g) hp hd
  --> same : ∀ g < fold_order (probe_fold p), ∀ (i : Site lattice_dim), siteRank (union_dict p / 2) (foldSite (probe_fold p) g i) = siteRank (union_dict p / 2) i
  have hf := (h.mirrors.mirrors p hp).1
  --> hf : probe_fold p < fold_count
  unfold noteWeight
  --> ⊢ HasSum (fun μ => ∑ g ∈ range (fold_order (probe_fold p)), (∏ n ∈ range 4, c g n) * (foldWeight (probe_fold p) (Multiset.map (noteSite (union_dict p / 2)) (slots μ)) / lineWeight μ * …)) …
  generalize union_dict p / 2 = e, probe_fold p = f at *
  --> e f : ℕ;  hP : ∀ (n : ℕ), Within S ((inNotes e) (P n))
  --> image : ∀ g < fold_order f, ∀ (n : ℕ), (inNotes e) ((foldMap f g) (P n)) = c g n • Q g n
  --> same : ∀ g < fold_order f, ∀ (i : Site lattice_dim), siteRank e (foldSite f g i) = siteRank e i
  --> hf : f < fold_count
  --> ⊢ HasSum (fun μ => ∑ g ∈ range (fold_order f), (∏ n ∈ range 4, c g n) * (foldWeight f (Multiset.map (noteSite e) (slots μ)) / lineWeight μ * chordSum (noteRank e) S μ (Q g))) (↑(fold_order f) * …)
  have bij := (noteLabel e).symm.bijective.comp h.label_bijective
  --> bij : Function.Bijective (⇑(Equiv.symm (noteLabel e)) ∘ label)
  have folds := h.mirrors.toFoldFacts
  --> folds : FoldFacts
  have onto : Function.Surjective (inNotes e) := rename_surjective _ bij.2
  -- We carry the fold over to the notes.
  obtain ⟨F, hF⟩ : ∃ F : ℕ → _ →ₐ[ℝ] _, ∀ g P, F g (inNotes e P) = inNotes e (foldMap f g P) :=
    let E := renameEquiv ℝ (.ofBijective _ bij)
    ⟨fun g => ((inNotes e).comp (foldMap f g)).comp E.symm,
      fun g P => congr(inNotes e (foldMap f g $(E.symm_apply_apply P)))⟩
  --> F : ℕ → MvPolynomial ℕ ℝ →ₐ[ℝ] MvPolynomial ℕ ℝ
  --> hF : ∀ (g : ℕ) (P : Poly lattice_dim), (F g) ((inNotes e) P) = (inNotes e) ((foldMap f g) P)
  have scale (w : Multiset _ → ℝ) (P) :
      scaleJets (fun μ => w ((slots μ).map (noteSite e))) (inNotes e P) =
        inNotes e (scaleJets (fun μ => w (μ.map (·.1))) P) :=
    ext_jet <| (Multiset.map_surjective_of_surjective bij.2).forall.2 fun μ => by
      --> hP : ∀ (n : ℕ), Within S ((inNotes e) (P✝ n))
      --> image : ∀ g < fold_order f, ∀ (n : ℕ), (inNotes e) ((foldMap f g) (P✝ n)) = c g n • Q g n
      --> w : Multiset (Site lattice_dim) → ℝ;  P : Poly lattice_dim;  μ : Multiset (Var lattice_dim)
      --> ⊢ (jet (Multiset.map (⇑(Equiv.symm (noteLabel e)) ∘ label) μ)) ((scaleJets fun μ => w …) ((inNotes e) P)) = (jet (Multiset.map (⇑(Equiv.symm (noteLabel e)) ∘ label) μ)) ((inNotes e) ((scaleJets fun μ => w (Multiset.map (fun x => x.1) μ)) P))
      simp only [inNotes, jet_scaleJets, jet_rename bij.1, ← h.siteOf_label]
      --> ⊢ w (Multiset.map (noteSite e) (slots …)) * (jet μ) P = w (Multiset.map (fun x => siteOf (label x)) μ) * (jet μ) P
      simp [noteSite, siteOf, Nat.mul_add_div, Function.comp_def]
  simp only [← hF, ← mem_range] at image
  --> image : ∀ g ∈ range (fold_order f), ∀ (n : ℕ), (F g) ((inNotes e) (P n)) = c g n • Q g n
  have all := hasSum_chordSum (noteRank e) (F := F)
    (w := fun μ => foldWeight f ((slots μ).map (noteSite e))) hP
    (fun g hg n μ ne => hQ g n μ (right_ne_zero_of_smul (by rwa [image g hg, map_smul] at ne)))
    ?_ ?_
  --> all : HasSum (fun μ => ∑ g ∈ range (fold_order f), foldWeight f (Multiset.map (noteSite e) (slots μ)) / lineWeight μ * chordSum (noteRank e) S μ fun n => (F g) ((inNotes e) (P n))) (↑(#(range (fold_order f))) * (mean (∏ n ∈ range 4, (inNotes e) (P n)) - ∏ n ∈ range 4, mean ((inNotes e) (P n))))
  · simpa +contextual only [image, chordSum_smul, ← map_prod, h.mean_inNotes, card_range,
      mul_left_comm (∏ _ ∈ _, _)] using all
  -- It commutes with any weight that depends only on the ranks.
  --> ⊢ ∀ g ∈ range (fold_order f), ∀ (u : Multiset ℕ → ℝ) (p : MvPolynomial ℕ ℝ), (scaleJets fun μ => u (Multiset.map (noteRank e) μ)) ((F g) p) = (F g) ((scaleJets fun μ => u (Multiset.map (noteRank e) μ)) p)
  · refine fun g hg u => onto.forall.2 fun P => ?_
    --> hP : ∀ (n : ℕ), Within S ((inNotes e) (P✝ n))
    --> image : ∀ g ∈ range (fold_order f), ∀ (n : ℕ), (F g) ((inNotes e) (P✝ n)) = c g n • Q g n;  g : ℕ
    --> hg : g ∈ range (fold_order f);  u : Multiset ℕ → ℝ;  P : Poly lattice_dim
    --> ⊢ … ((F g) ((inNotes e) P)) = (F g) (… ((inNotes e) P))
    rw [mem_range] at hg
    --> hg : g < fold_order f
    have ranks (μ : Multiset ℕ) :
        μ.map (noteRank e) = ((slots μ).map (noteSite e)).map (siteRank e) := by
      simp only [Multiset.map_map]
      --> ⊢ Multiset.map (noteRank e) μ = Multiset.map ((fun x => siteRank e x) ∘ noteSite e ∘ fun x => x / 2) μ
      rfl
    simp only [hF, ranks, scale fun μ => u (μ.map (siteRank e)),
      ← folds.foldMap_scaleJets hf hg fun μ => u (μ.map (siteRank e))]
    --> ⊢ (inNotes e) ((foldMap f g) ((scaleJets fun μ => u (Multiset.map (siteRank e) (Multiset.map (foldSite f g) (Multiset.map (fun x => x.1) μ)))) P)) = (inNotes e) ((foldMap f g) ((scaleJets fun μ => u (Multiset.map (siteRank e) (Multiset.map (fun x => x.1) μ))) P))
    simp [same g hg]
  --> ⊢ ∀ (p q : MvPolynomial ℕ ℝ), ∑ g ∈ range (fold_order f), mean ((F g) p * (scaleJets fun μ => …) ((F g) q)) = ↑(#(range (fold_order f))) * mean (p * q)
  · exact onto.forall₂.2 fun P Q => by
      --> hQ : ∀ (g n : ℕ), Within S (Q✝ g n);  hP : ∀ (n : ℕ), Within S ((inNotes e) (P✝ n))
      --> image : ∀ g ∈ range (fold_order f), ∀ (n : ℕ), (F g) ((inNotes e) (P✝ n)) = c g n • Q✝ g n
      --> P Q : Poly lattice_dim
      --> ⊢ ∑ g ∈ range (fold_order f), mean ((F g) ((inNotes e) P) * … ((F g) ((inNotes e) Q))) = ↑(#(range (fold_order f))) * mean ((inNotes e) P * (inNotes e) Q)
      simp only [hF, scale, ← map_mul (inNotes e), h.mean_inNotes,
        folds.sum_mean_mul hf, card_range]

end NoteFacts

end Jellium.Flow

end Flow.NoteFacts

section Flow.ToneFacts

/-! # A dictionary without hash tables

If a monomial can take a rare note, then it can take nearly all the commoner ones. So its steps can
be a plain array, its *stave*, with a *bar* for each slot. A *tone* is a monomial of one Taylor
coefficient, and the certificate knows it by a word that locates its stave.

| in the word `X`            | we find                                                         |
|----------------------------|-----------------------------------------------------------------|
| `X / 0x40000000000000`     | the length of its stave                                         |
| `X / 0x400000000000 % 256` | a length beyond which its steps lead to empty staves, or 255    |
| `X / 0x400000 % 0x1000000` | its first bar                                                   |
| `X % 0x400000`             | its own number                                                  |

Only the dictionary `tone_deep`, of the probe of order 4, has more than one Taylor coefficient. -/

open Numerics Finset

namespace Jellium.Flow

variable {H d l n v : ℕ} {μ ν : Multiset ℕ} {X : Multiset ℕ → ℕ}

/-- The assertion about the tones. -/
structure ToneFacts : Prop extends NoteFacts where
  tones : ∀ d < dict_total, ∀ n < tone_depth d, ∀ x < dict_count d n, ∀ l < n + 1,
    tone_fits d x n l = 1

/-- The dictionary has tones for the orders `(n - l, l)`. -/
structure HasTones (d n l : ℕ) : Prop where
  noted : IsNoted d
  le : l ≤ n
  deep : n = 0 ∨ d = tone_deep

theorem IsNoted.hasTones (hd : IsNoted d) : HasTones d 0 0 := ⟨hd, le_rfl, .inl rfl⟩

/-- The word of such a tone, or else zero. -/
noncomputable def toneWord (d n l : ℕ) (μ : Multiset ℕ) : ℕ := tone_word d (noteFind d μ) n l

/-- The hops from `H` on lead from each of the words `X` to the next. -/
structure AreStaves (H : ℕ) (X : Multiset ℕ → ℕ) : Prop where
  step (μ v : _) : tone_step H (X μ) v = X (v ::ₘ μ)
  inner {μ v : _} : 0x40000000000000 ≤ X (v ::ₘ μ) → min (v / 2) 254 < X μ / 0x400000000000 % 256
  finite : X.support.Finite
  short {μ : _} : X μ ≠ 0 → μ.card < dict_levels

namespace AreStaves

variable (h : AreStaves H X)
include h

theorem add (α) : AreStaves H fun μ => X (α + μ) :=
  ⟨by simp [h.step], fun le => h.inner (by simpa using le),
    h.finite.preimage (add_right_injective α).injOn, fun ne => (h.short ne).trans_le' (by simp)⟩

theorem hop (lt : v / 2 < X μ / 0x40000000000000) :
    hop_word (H + 2 * (X μ / 0x400000 % 0x1000000) + v) = X (v ::ₘ μ) := by
  rw [← h.step, tone_step, ite_eq_left lt]

/-- The divisors of a tone are tones too. -/
theorem divisor (ne : X ν ≠ 0) (le : μ ≤ ν) : X μ ≠ 0 := by
  obtain ⟨ρ, rfl⟩ := exists_add_of_le le
  --> ρ : Multiset ℕ;  ne : X (μ + ρ) ≠ 0;  le : μ ≤ μ + ρ
  contrapose ne
  --> ne : X μ = 0  ⊢ X (μ + ρ) = 0
  clear le
  induction ρ using Multiset.induction <;> simp [← h.step, tone_step, *]

/-- A stave is long enough to reach every multiple. -/
theorem lt_length (ne : X ν ≠ 0) (le : v ::ₘ μ ≤ ν) : v / 2 < X μ / 0x40000000000000 :=
  (ite_ne_right_iff.1 ((h.step μ v).trans_ne (h.divisor ne le))).1

end AreStaves

namespace ToneFacts

variable (h : ToneFacts)
include h

theorem toneWord_eq (hd : IsNoted d) : toneWord d n l μ =
    if n < levels d μ then tone_kept (span_start 3 d + tone_number d (noteFind d μ) n l) else 0 :=
  if_congr (h.lt_levels hd).symm rfl rfl

variable (has : HasTones d n l)
include has

theorem tone_fits_eq (lt : n < levels d μ) : tone_fits d (noteFind d μ) n l = 1 :=
  h.tones d has.noted.lt n
    (by grind only [tone_depth, has.noted.some, has.deep, h.card_lt has.noted lt]) _
    ((h.lt_levels has.noted).1 lt) l (Nat.lt_succ_of_le has.le)

theorem toneWord_ne_zero : toneWord d n l μ ≠ 0 ↔ n < levels d μ := by
  rw [h.toneWord_eq has.noted, ite_ne_right_iff]
  --> ⊢ n < levels d μ ∧ tone_kept (span_start 3 d + tone_number d (noteFind d μ) n l) ≠ 0 ↔ n < levels d μ
  exact and_iff_left_of_imp fun lt => (passes_iff.1 (h.tone_fits_eq has lt)).2.2.2.2.2.1

/-- The word ends with the tone's number, from which the tables can read the rest. -/
theorem of_toneWord (ne : toneWord d n l μ ≠ 0) :
    letI r := toneWord d n l μ % 0x400000
    letI i := span_start 3 d + r
    tone_number d (noteFind d μ) n l = r ∧ r < span_length 3 d ∧ tone_kept i = toneWord d n l μ ∧
      tone_owner i = noteFind d μ ∧ tone_digit i 256 = levels d μ ∧ tone_digit i 16 = n ∧
        tone_digit i 1 = l := by
  rw [h.toneWord_ne_zero has] at ne
  --> ne : n < levels d μ
  simp only [h.toneWord_eq has.noted, ne, ite_true, passes_iff.1 (h.tone_fits_eq has ne), and_self]

theorem tone_inj (hμ : toneWord d n l μ ≠ 0) (hν : toneWord d n l ν ≠ 0) :
    toneWord d n l μ % 0x400000 = toneWord d n l ν % 0x400000 ↔ μ = ν :=
  ⟨fun eq => (h.noteDict has.noted).inj
    ((h.lt_levels has.noted).1 ((h.toneWord_ne_zero has).1 hν).pos)
    (by rw [← (h.of_toneWord has hμ).2.2.2.1, eq, (h.of_toneWord has hν).2.2.2.1]), (· ▸ rfl)⟩

theorem tone_factorial_eq (ne : toneWord d n l μ ≠ 0) :
    (tone_factorial (span_start 3 d + toneWord d n l μ % 0x400000) : ℝ)⁻¹ = lineWeight μ := by
  simp only [tone_factorial, span_owner_eq has.noted.lt, h.of_toneWord has ne,
    h.node_values has.noted ((h.toneWord_ne_zero has).1 ne).pos]

/-- Each bar of a stave holds the words of its two steps. -/
theorem of_bar (lt : v / 2 < toneWord d n l μ / 0x40000000000000) :
    letI first := stave_first d + toneWord d n l μ / 0x400000 % 0x1000000
    first + v / 2 < stave_first (d + 1) ∧ hop_word (2 * first + v) = toneWord d n l (v ::ₘ μ) ∧
      (0x40000000000000 ≤ toneWord d n l (v ::ₘ μ) →
        min (v / 2) 254 < toneWord d n l μ / 0x400000000000 % 256) := by
  have ne : toneWord d n l μ ≠ 0 := by omega
  obtain ⟨short, within, hops, -⟩ :=
    (passes_iff.1 (h.tone_fits_eq has ((h.toneWord_ne_zero has).1 ne))).2.2.2.2.2.2.2
  --> short : tone_kept (span_start 3 d + tone_number d (noteFind d μ) n l) / 18014398509481984 ≤ note_slots (d / 2)
  --> within : stave_first d + tone_kept (span_start 3 d + tone_number d (noteFind d μ) n l) / 4194304 % 16777216 + tone_kept (span_start 3 d + tone_number d (noteFind d μ) n l) / 18014398509481984 ≤ stave_first (d + 1)
  simp only [h.of_toneWord has ne] at short within hops
  --> short : toneWord d n l μ / 18014398509481984 ≤ note_slots (d / 2)
  --> within : stave_first d + toneWord d n l μ / 4194304 % 16777216 + toneWord d n l μ / 18014398509481984 ≤ stave_first (d + 1)
  --> hops : ∀ v < 2 * (toneWord d n l μ / 18014398509481984), hop_word (2 * (stave_first d + toneWord d n l μ / 4194304 % 16777216) + v) = tone_word d (note_step d (noteFind d μ) v) n l ∧ (min (v / 2) 254 < toneWord d n l μ / 70368744177664 % 256 ∨ hop_word (2 * (stave_first d + toneWord d n l μ / 4194304 % 16777216) + v) < 18014398509481984)
  specialize hops v (by omega)
  --> hops : hop_word (2 * (stave_first d + toneWord d n l μ / 4194304 % 16777216) + v) = tone_word d (note_step d (noteFind d μ) v) n l ∧ (min (v / 2) 254 < toneWord d n l μ / 70368744177664 % 256 ∨ hop_word (2 * (stave_first d + toneWord d n l μ / 4194304 % 16777216) + v) < 18014398509481984)
  rw [h.step_eq has.noted (by omega), ← toneWord] at hops
  --> hops : … = toneWord d n l (v ::ₘ μ) ∧ …
  omega

/-- **The certificate's staves** follow the dictionary. -/
theorem areStaves : AreStaves (2 * stave_first d) (toneWord d n l) := by
  have hd := has.noted
  --> hd : IsNoted d
  have found {μ} := h.toneWord_ne_zero (μ := μ) has
  --> found : ∀ {μ : Multiset ℕ}, toneWord d n l μ ≠ 0 ↔ n < levels d μ
  have long {μ v} (ne : toneWord d n l (v ::ₘ μ) ≠ 0) :
      v / 2 < toneWord d n l μ / 0x40000000000000 := by
    rw [found] at ne
    --> ne : n < levels d (v ::ₘ μ)
    have note := h.note_lt hd ne.pos v (by simp)
    --> note : v / 2 < note_slots (d / 2)
    have own := ne.trans_le (h.levels_anti hd (μ.le_cons_self v))
    --> own : n < levels d μ
    rw [h.lt_levels hd, ← h.step_eq hd note, note_step] at ne
    --> ne : dict_step d (noteFind d μ) (2 * note_site (d / 2) (v / 2) + v % 2) < dict_count d n
    obtain ⟨-, j, hj, eq⟩ := of_graph_step (ite_ne_left_iff.1 ((h.noteDict hd).found ne).ne).1
    --> j : ℕ;  hj : j < graph_width (dict_steps d) (noteFind d μ)
    --> eq : graph_variable (dict_steps d) (noteFind d μ) j = 2 * note_site (d / 2) (v / 2) + v % 2
    simpa [eq, ne.not_ge, h.of_toneWord has (found.2 own), Nat.mul_add_div,
      ((h.notes d hd.lt).resolve_left hd.some).1 _ note] using
      passes_iff.1 ((passes_iff.1 (h.tone_fits_eq has own)).2.2.2.2.2.2.2.2.2.2 j hj)
  exact ⟨fun μ v => ite_eq_iff'.2 ⟨fun lt => by rw [← mul_add, (h.of_bar has lt).2.1],
      fun out => (not_imp_comm.1 long out).symm⟩, fun le => (h.of_bar has (long (by omega))).2.2 le,
    (noteTerms d).finite_toSet.subset fun μ ne => (h.mem_terms hd μ).2 (found.1 ne).pos,
    fun ne => h.card_lt hd (found.1 ne).pos⟩

end ToneFacts

end Jellium.Flow

end Flow.ToneFacts

section Flow.VoiceFacts

/-! # The polynomials that the certificate squares

We call them *voices*. The first six belong to the probe of order 4. They are its two nonlinear
parts and their sum, each with and without a stretch across `z`, and we find the jets of their tilts
as series in the tilt. The certificate rounds each jet twice: to a wide number, and to a code in the
bar of each step that leads to it.

Voice `2 * f + 6` is the polynomial of the fourth moment `f`, and the next is its majorant. The
spans 3, 4 and 5 list the tones, the wide numbers and the bars. From here on, `S`, `B` and `H` are
the places where a voice's wide numbers, bars and hops begin. -/

open Numerics Finset MvPolynomial Jellium.Crystal

namespace Jellium.Flow

variable {S B H a d g k l n x base voice : ℕ} {μ : Multiset ℕ}

/-- The assertions about the voices. -/
structure VoiceFacts : Prop extends ToneFacts where
  probe : probe_exact < union_count ∧ probe_guided probe_exact = 0 ∧
    probe_stretched probe_exact = 0 ∧ dict_count tone_deep (flow_degree + 1) = 0
  voices : ∀ voice < voice_count, letI d := voice_dict voice
    0 < voice_unit voice ∧ note_slots (d / 2) ≠ 0 ∧ span_length 4 voice = span_length 3 d ∧
      stave_first d + span_length 5 voice = stave_first (d + 1) ∧
      ∀ r < span_length 4 voice, voice_wide (span_start 4 voice + r) < 0x7e00000000000000

/-- The certificate's series for the jet of a voice at `μ`. -/
noncomputable def voiceJet (voice : ℕ) (μ : Multiset ℕ) (k l : ℕ) : ℝ :=
  if k + l < levels (voice_dict voice) μ then
    voice_jet voice k l (noteFind (voice_dict voice) μ) else 0

/-! ## Rounding -/

/-- The bar has a scale, and the codes of two numbers. -/
def IsBar (bar : ℕ) (x : ℕ → ℝ) : Prop := if bar = 0 then ∀ c < 2, x c = 0 else ∃ y : ℕ → ℝ,
  (∀ c, x c = (bar / 0x10000000000000 : ℕ) / 2 ^ 37 * y c) ∧
    Codes 0x2000000 (bar % 0x4000000) (y 0) ∧ Codes 0x2000000 (bar / 0x4000000 % 0x4000000) (y 1)

/-- The certificate packs two wide numbers into one bar. -/
theorem isBar_word {s : ℕ → ℕ} {x : ℕ → ℝ} (h : ∀ c, Wide (s c) (x c)) :
    IsBar (bar_word (s 0) (s 1)) x := by
  unfold bar_word
  --> ⊢ IsBar (have scale := max (s 0) (s 1) / 2243003720663040 + 1; 4503599627370496 * scale + 67108864 * signed_code 33554432 (33554432 * scale) (s 1) + signed_code 33554432 (33554432 * scale) (s 0)) x
  extract_lets scale
  --> scale : ℕ  ⊢ IsBar (… + …) x
  have codes (c) (lt : c < 2) : Codes 0x2000000 (signed_code 0x2000000 _ _) _ :=
    (h c).codes (n := 0x20000) (under := 0x2000000 * scale) (by omega)
      (by interval_cases c <;> omega)
  --> codes : ∀ c < 2, Codes 33554432 (signed_code 33554432 (33554432 * scale) (s c)) (2 ^ 62 * x c / ↑(33554432 * scale))
  have short := And.intro (codes 0 two_pos).lt (codes 1 one_lt_two).lt
  --> short : signed_code 33554432 (33554432 * scale) (s 0) < 2 * 33554432 ∧ signed_code 33554432 (33554432 * scale) (s 1) < 2 * 33554432
  rw [IsBar, ite_eq_right (by omega), show _ / 0x10000000000000 = scale by omega]
  --> ⊢ ∃ y, (∀ (c : ℕ), x c = ↑scale / 2 ^ 37 * y c) ∧ Codes 33554432 (… % 67108864) (y 0) ∧ Codes 33554432 ((4503599627370496 * scale + 67108864 * signed_code 33554432 (33554432 * scale) (s 1) + signed_code 33554432 (33554432 * scale) (s 0)) / 67108864 % 67108864) (y 1)
  exact ⟨fun c => 2 ^ 62 * x c / (0x2000000 * scale : ℕ),
    fun c => by push_cast; /-> c : ℕ  ⊢ x c = ↑scale / 2 ^ 37 * (2 ^ 62 * x c / (33554432 * ↑scale)) -/ field [show scale ≠ 0 by omega],
    by convert codes 0 two_pos using 1; omega, by convert codes 1 one_lt_two using 1; /-> ⊢ … % 67108864 = signed_code 33554432 (33554432 * scale) (s 1) -/ omega⟩

/-- The tones with the words `X` have the jets `p`, as wide numbers from `S` on and as bars from `B`
on. If the base is zero then we only count diagrams, and any jets will do. -/
structure Sings (base S B H : ℕ) (X : Multiset ℕ → ℕ) (p : Multiset ℕ → ℝ) : Prop where
  staves : AreStaves H X
  found {μ : _} : p μ ≠ 0 → X μ ≠ 0
  wide {μ : _} : base ≠ 0 → X μ ≠ 0 → Wide (voice_wide (S + X μ % 0x400000)) (p μ)
  bar {μ s : _} : base ≠ 0 → s < X μ / 0x40000000000000 →
    IsBar (voice_bar (B + (X μ / 0x400000 % 0x1000000 + s))) fun c => p ((2 * s + c) ::ₘ μ)

theorem Sings.add {X p} (h : Sings base S B H X p) (α) :
    Sings base S B H (fun μ => X (α + μ)) fun μ => p (α + μ) :=
  ⟨h.staves.add α, h.found, h.wide, fun real lt => by simpa using h.bar real lt⟩

theorem Sings.cons {X p} (h : Sings base S B H X p) (v) :
    Sings base S B H (fun μ => X (v ::ₘ μ)) fun μ => p (v ::ₘ μ) := by simpa using h.add {v}

theorem ToneFacts.sings_count (h : ToneFacts) (has : HasTones d n l) :
    Sings 0 S B (2 * stave_first d) (toneWord d n l) fun μ => if n < levels d μ then 1 else 0 :=
  ⟨h.areStaves has, by simp [h.toneWord_ne_zero has], by simp, by simp⟩

namespace VoiceFacts

variable (h : VoiceFacts) (hv : voice < voice_count)
include h hv

theorem isNoted : IsNoted (voice_dict voice) := by
  refine ⟨?_, (h.voices voice hv).2.1⟩
  --> ⊢ voice_dict voice < dict_total
  unfold voice_dict
  --> ⊢ (if voice < 6 then tone_deep else union_dict (fourth_probe (voice / 2 - 3)) + voice % 2) < dict_total
  split_ifs
  --> h✝ : voice < 6  ⊢ tone_deep < dict_total
  · exact h.union_lt h.probe.1
  --> h✝ : ¬voice < 6  ⊢ union_dict (fourth_probe (voice / 2 - 3)) + voice % 2 < dict_total
  obtain ⟨-, _, _, -⟩ :=
    h.unions _ (h.mirrors.folded (voice / 2 - 3) (by grind only [voice_count])).1
  --> left✝¹ : union_dict (fourth_probe (voice / 2 - 3)) < dict_total
  --> left✝ : union_dict (fourth_probe (voice / 2 - 3)) % 2 = 0
  have := h.patterns.1
  --> this : dict_total % 2 = 0
  omega

/-- The certificate's tables hold each Taylor coefficient of a voice. -/
theorem sings (has : HasTones (voice_dict voice) (k + l) l) :
    Sings base (span_start 4 voice) (span_start 5 voice) (2 * stave_first (voice_dict voice))
      (toneWord (voice_dict voice) (k + l) l)
      (2 ^ (k + l) * voiceJet voice · k l / voice_unit voice) := by
  obtain ⟨-, -, wides, bars, small⟩ := h.voices voice hv
  --> wides : span_length 4 voice = span_length 3 (voice_dict voice)
  --> bars : stave_first (voice_dict voice) + span_length 5 voice = stave_first (voice_dict voice + 1)
  --> small : ∀ r < span_length 4 voice, voice_wide (span_start 4 voice + r) < 9079256848778919936
  simp only [voiceJet, ← h.toneWord_ne_zero has]
  --> ⊢ Sings base (span_start 4 voice) (span_start 5 voice) … … fun x => (2 ^ (k + l) * if toneWord (voice_dict voice) (k + l) l x ≠ 0 then voice_jet voice k l (noteFind (voice_dict voice) x) else 0) / voice_unit voice
  set X := toneWord (voice_dict voice) (k + l) l
  --> ⊢ Sings base (span_start 4 voice) (span_start 5 voice) … X fun x => (2 ^ (k + l) * if X x ≠ 0 then … else 0) / voice_unit voice
  set p := fun μ => 2 ^ (k + l) * ite (X μ ≠ 0) (voice_jet ..) 0 / voice_unit voice
  --> ⊢ Sings base (span_start 4 voice) (span_start 5 voice) (2 * stave_first (voice_dict voice)) X p
  have wide (μ) :
      Wide (if X μ = 0 then 0 else voice_wide (span_start 4 voice + X μ % 0x400000)) (p μ) := by
    by_cases ne : X μ = 0
    --> ne : X μ = 0
    · simpa [p, ne] using wide_zero
    --> ne : ¬X μ = 0
    have tone := wides ▸ h.of_toneWord has ne
    specialize small _ tone.2.1
    --> small : voice_wide (span_start 4 voice + toneWord (voice_dict voice) (k + l) l μ % 4194304) < 9079256848778919936
    simp only [p, X, voice_wide, span_owner_eq hv,
      tone, Nat.add_sub_cancel_left, Nat.add_sub_cancel,
      has.le.not_gt, ite_not, ne, ite_false, Nat.cast_pow, Nat.cast_ofNat] at small ⊢
    --> small : signed_near (2 ^ (k + l) * voice_jet voice k l (noteFind (voice_dict voice) μ) / voice_unit voice) < 9079256848778919936
    --> ⊢ Wide (signed_near (2 ^ (k + l) * voice_jet voice k l (noteFind (voice_dict voice) μ) / voice_unit voice)) (2 ^ (k + l) * voice_jet voice k l (noteFind (voice_dict voice) μ) / voice_unit voice)
    exact wide_near small
  refine ⟨h.areStaves has, by simp +contextual [p], fun {μ} _ ne => by simpa [ne] using wide μ,
    fun {μ s} _ lt => ?_⟩
  --> μ : Multiset ℕ;  s : ℕ;  x✝ : base ≠ 0;  lt : s < X μ / 18014398509481984
  --> ⊢ IsBar (voice_bar (span_start 5 voice + (X μ / 4194304 % 16777216 + s))) fun c => p ((2 * s + c) ::ₘ μ)
  have hop (c) (hc : c < 2) := h.of_bar (μ := μ) (v := 2 * s + c) has (lt.trans_eq' (by omega))
  have first := hop 0 two_pos
  have second := (hop 1 one_lt_two).2.1
  --> second : hop_word (2 * (stave_first (voice_dict voice) + toneWord (voice_dict voice) (k + l) l μ / 4194304 % 16777216) + (2 * s + 1)) = toneWord (voice_dict voice) (k + l) l ((2 * s + 1) ::ₘ μ)
  rw [voice_bar, span_owner_eq hv (by unfold X; omega), Nat.add_sub_cancel_left, ← add_assoc,
    mul_add, add_assoc, second, show hop_word (_ + 2 * s) = _ from first.2.1]
  split
  --> h✝ : max (toneWord (voice_dict voice) (k + l) l ((2 * s + 0) ::ₘ μ)) (toneWord (voice_dict voice) (k + l) l ((2 * s + 1) ::ₘ μ)) = 0
  --> ⊢ IsBar 0 fun c => p ((2 * s + c) ::ₘ μ)
  · exact (ite_eq_left rfl).mpr fun c _ => by
      --> c : ℕ;  x✝ : c < 2  ⊢ (fun c => p ((2 * s + c) ::ₘ μ)) c = 0
      simp [p, show X ((2 * s + c) ::ₘ μ) = 0 by unfold X; /-> ⊢ toneWord (voice_dict voice) (k + l) l ((2 * s + c) ::ₘ μ) = 0 -/ interval_cases c <;> omega]
  --> h✝ : ¬max (toneWord (voice_dict voice) (k + l) l ((2 * s + 0) ::ₘ μ)) (toneWord (voice_dict voice) (k + l) l ((2 * s + 1) ::ₘ μ)) = 0
  --> ⊢ IsBar (bar_word ((fun word => if word = 0 then 0 else voice_wide (span_start 4 voice + word % 4194304)) (toneWord (voice_dict voice) (k + l) l ((2 * s + 0) ::ₘ μ))) ((fun word => if word = 0 then 0 else voice_wide (span_start 4 voice + word % 4194304)) (toneWord (voice_dict voice) (k + l) l ((2 * s + 1) ::ₘ μ)))) fun c => p ((2 * s + c) ::ₘ μ)
  · exact isBar_word fun c => wide ((2 * s + c) ::ₘ μ)

end VoiceFacts

/-! ## The first six -/

/-- Nonlinear part `a`, perhaps stretched across `z`, and then tilted. -/
noncomputable def tiltedPart (stretched a : ℕ) (s t : ℝ) : Poly lattice_dim :=
  tilt (probeTilt probe_exact s t)
    (across (probeFrame probe_exact) (voice_stretch stretched) (probed bendPoly probe_exact a))

/-- A voice, with such a tilt. -/
noncomputable def voicePoly (voice : ℕ) (s t : ℝ) : MvPolynomial ℕ ℝ :=
  ∑ a ∈ range 2 with voice % 3 + 2 * a ≠ 2, inNotes (tone_deep / 2) (tiltedPart (voice / 3) a s t)

theorem voiceJet_eq (first : voice < 6) : voiceJet voice μ k l =
    if k + l < levels tone_deep μ then voice_term voice k l (noteFind tone_deep μ) else 0 := by
  simp only [voiceJet, voice_dict, voice_jet, first, ite_true]

theorem voice_mix_eq_zero (lt : n < k) : voice_mix a n k = 0 := by
  induction n using Nat.strong_induction_on generalizing k
  --> a✝ : ∀ m < n✝, ∀ {k : ℕ}, m < k → voice_mix a m k = 0;  lt : n✝ < k  ⊢ voice_mix a n✝ k = 0
  rw [voice_mix]
  --> ⊢ (if n✝ = 0 then if k = 0 then 1 else 0 else (if k = 0 then 0 else voice_stretch a * voice_mix a (n✝ - 1) (k - 1)) + (voice_stretch a ^ 2 - 1) * ↑(n✝ - 1) * voice_mix a (n✝ - 2) k) = 0
  grind only

/-- The table `voice_mix` holds the coefficients of the blurred powers. -/
theorem blur_eq_sum (le : n ≤ l) (t : ℝ) :
    blur (voice_stretch a) t n = ∑ k ∈ range (l + 1), voice_mix a n k * t ^ k := by
  fun_induction blur generalizing l with
  --> le : 0 ≤ l  ⊢ 1 = ∑ k ∈ range (l + 1), voice_mix a 0 k * t ^ k
  | case1 => simp [voice_mix]
  | case2 n ih ih' =>
    --> ih : ∀ {l : ℕ}, n ≤ l → blur (voice_stretch a) t n = ∑ k ∈ range (l + 1), voice_mix a n k * t ^ k
    --> ih' : ∀ {l : ℕ}, n - 1 ≤ l → blur (voice_stretch a) t (n - 1) = ∑ k ∈ range (l + 1), voice_mix a (n - 1) k * t ^ k
    --> le : n.succ ≤ l
    --> ⊢ voice_stretch a * t * blur (voice_stretch a) t n + (voice_stretch a ^ 2 - 1) * ↑n * blur (voice_stretch a) t (n - 1) = ∑ k ∈ range (l + 1), voice_mix a n.succ k * t ^ k
    obtain ⟨l, rfl⟩ := Nat.exists_eq_add_one.2 (n.add_one_pos.trans_le le)
    --> le : n.succ ≤ l + 1  ⊢ … = ∑ k ∈ range (l + 1 + 1), voice_mix a n.succ k * t ^ k
    simp only [voice_mix.eq_1 a (n + 1), n.add_one_ne_zero, ite_false, add_mul, sum_add_distrib]
    --> ⊢ … = ∑ x ∈ range (l + 1 + 1), (if x = 0 then 0 else voice_stretch a * voice_mix a (n + 1 - 1) (x - 1)) * t ^ x + ∑ x ∈ range (l + 1 + 1), (voice_stretch a ^ 2 - 1) * ↑(n + 1 - 1) * voice_mix a (n + 1 - 2) x * t ^ x
    rw [@ih l (by omega), @ih' (l + 1) (by omega), sum_range_succ' (fun k => ite .. * t ^ k)]
    --> ⊢ voice_stretch a * t * ∑ k ∈ range (l + 1), voice_mix a n k * t ^ k + (voice_stretch a ^ 2 - 1) * ↑n * ∑ k ∈ range (l + 1 + 1), voice_mix a (n - 1) k * t ^ k = ∑ k ∈ range (l + 1), (if k + 1 = 0 then 0 else voice_stretch a * voice_mix a (n + 1 - 1) (k + 1 - 1)) * t ^ (k + 1) + (if 0 = 0 then 0 else voice_stretch a * voice_mix a (n + 1 - 1) (0 - 1)) * t ^ 0 + …
    simp [mul_sum, mul_assoc, pow_succ', mul_left_comm t]

namespace VoiceFacts

variable (h : VoiceFacts)
include h

theorem deep : IsNoted tone_deep := h.isNoted (voice := 0) (by simp [voice_count])

theorem fold_lt : probe_fold probe_exact < fold_count := (h.mirrors.mirrors _ h.probe.1).1

theorem le_degree (lt : x < dict_count tone_deep n) : n ≤ flow_degree :=
  le_of_not_gt fun above => by simpa [h.probe] using lt.trans_le (h.anti h.deep.lt above)

/-- A stretch across `z` is a stretch of all the variables, with a blurred tilt. -/
theorem tiltedPart_eq (stretched a s t) : tiltedPart stretched a s t =
    letI r := voice_stretch stretched
    ∑ k ∈ range (flow_degree + 1), ∑ l ∈ range (flow_degree + 1), (blur r s k * blur r t l) •
      stretch r (probeTerm probe_exact k l (probed bendPoly probe_exact a)) := by
  have hp := h.probe_lt h.probe.1
  --> hp : probe_exact < probe_count
  rw [tiltedPart, ← slopes_probeFrame, (h.probes.isFrame hp).tilt_across fun s t => by
    --> ⊢ (tilt (slopes (s • probeFrame probe_exact 0 + t • probeFrame probe_exact 1))) (probed bendPoly probe_exact a) = ∑ k ∈ range ?m.60, ∑ l ∈ range ?m.60, (s ^ k * t ^ l) • ?m.62 k l
    rw [slopes_probeFrame, probeTilt_eq, (h.tiltsTo hp a).tilt_eq le_rfl]]

/-- A reflection reverses the second part, and the second tilt. -/
theorem foldMap_tiltedPart (hg : g < fold_order (probe_fold probe_exact)) (ha : a < 2)
    (stretched s t) : foldMap (probe_fold probe_exact) g (tiltedPart stretched a s t) =
    mirror_sign probe_exact g ^ a • tiltedPart stretched a s (mirror_sign probe_exact g * t) := by
  have term (k) := slopes_eq_probeAxis k ▸
    h.mirrors.foldMap_tiltCoeff h.probe.1 hg h.linearPart_symmetric k (by simp [h.probe])
  --> term : ∀ (k : Fin 2) (n : ℕ) (P : MvPolynomial (Var lattice_dim) ℝ), (foldMap (probe_fold probe_exact) g) ((tiltCoeff (probeAxis probe_exact ↑k) n) P) = (mirror_sign probe_exact g ^ ↑k) ^ n • (tiltCoeff (probeAxis probe_exact ↑k) n) ((foldMap (probe_fold probe_exact) g) P)
  have odd (r l) : blur r (mirror_sign probe_exact g * t) l = mirror_sign probe_exact g ^ l *
      blur r t l := blur_sign_mul (h.mirrors.turn_coeff h.probe.1 hg).1 l
  simp only [h.tiltedPart_eq, map_sum, map_smul, smul_sum, stretch, odd,
    h.mirrors.toFoldFacts.foldMap_scaleJets_card h.fold_lt hg]
  simp only [Fin.forall_fin_two, Fin.val_zero, Fin.val_one] at term
  simp only [tiltTerm, LinearMap.comp_apply, term, map_smul,
    h.mirrors.foldMap_probed h.probe.1 hg (h.isSymmetric _) ha]
  exact sum_congr rfl fun _ _ => sum_congr rfl fun _ _ => by module

/-- **The jets of a voice.** -/
theorem hasSeries_voice (first : voice < 6) (μ : Multiset ℕ) :
    HasSeries flow_degree (fun s t => jet μ (voicePoly voice s t)) (voiceJet voice μ) := by
  have hd := h.deep
  --> hd : IsNoted tone_deep
  obtain ⟨ν, find : _ = unionFind probe_exact ν, card, jets⟩ := h.exists_unnoted tone_deep μ
  --> ν : Multiset (Var lattice_dim);  find : noteFind tone_deep μ = unionFind probe_exact ν
  --> card : μ.card = ν.card
  --> jets : ∀ (P : Poly lattice_dim), (jet μ) ((inNotes (tone_deep / 2)) P) = (jet ν) P
  let r := voice_stretch (voice / 3)
  let J (i j) := ∑ a ∈ range 2 with voice % 3 + 2 * a ≠ 2,
    jet ν (probeTerm probe_exact i j (probed bendPoly probe_exact a))
  have mix {i j} (hi : i ∈ range (flow_degree + 1)) (hj : j ∈ range (flow_degree + 1)) :
      HasSeries flow_degree (fun s t => blur r s i * blur r t j)
        fun k l => voice_mix (voice / 3) i k * voice_mix (voice / 3) j l := by
    rw [mem_range_succ_iff] at hi hj
    --> hi : i ≤ flow_degree;  hj : j ≤ flow_degree
    refine ⟨by grind only [voice_mix_eq_zero], fun s t => ?_⟩
    --> s t : ℝ
    --> ⊢ blur r s i * blur r t j = ∑ k ∈ range (flow_degree + 1), ∑ l ∈ range (flow_degree + 1), … * s ^ k * t ^ l
    simp only [r, blur_eq_sum hi, blur_eq_sum hj, sum_mul_sum, mul_assoc, mul_left_comm (s ^ _)]
  have zero {i j} (le : levels tone_deep μ ≤ i + j) : J i j = 0 := sum_eq_zero fun _ _ =>
    by_contra fun ne => le.not_gt ((h.lt_levels hd).2 (find ▸ h.term_lt h.probe.1 ne))
  refine ((HasSeries.sum fun i hi => .sum fun j hj => (mix hi hj).const_mul (J i j)).const_mul
    (r ^ μ.card)).congr (fun s t => ?_) fun k l => ?_
  --> s t : ℝ
  --> ⊢ r ^ μ.card * ∑ i ∈ range (flow_degree + 1), ∑ i_1 ∈ range (flow_degree + 1), J i i_1 * (blur r s i * blur r t i_1) = (jet μ) (voicePoly voice s t)
  · simp only [voicePoly, map_sum _ _ (filter ..), jets]
    --> ⊢ … = ∑ x ∈ range 2 with voice % 3 + 2 * x ≠ 2, (jet ν) (tiltedPart (voice / 3) x s t)
    simp only [h.tiltedPart_eq, J, map_sum, map_smul, jet_stretch, sum_mul, mul_sum, smul_eq_mul,
      sum_comm (s := filter ..), card, r, mul_assoc, mul_comm (blur .. * _)]
  --> k l : ℕ
  --> ⊢ r ^ μ.card * ∑ i ∈ range (flow_degree + 1), ∑ i_1 ∈ range (flow_degree + 1), J i i_1 * (voice_mix (voice / 3) i k * voice_mix (voice / 3) i_1 l) = voiceJet voice μ k l
  rw [voiceJet_eq first]
  --> ⊢ … = if k + l < levels tone_deep μ then voice_term voice k l (noteFind tone_deep μ) else 0
  split_ifs with lt
  swap
  --> lt : ¬k + l < levels tone_deep μ
  --> ⊢ r ^ μ.card * ∑ i ∈ range (flow_degree + 1), ∑ i_1 ∈ range (flow_degree + 1), J i i_1 * (voice_mix (voice / 3) i k * voice_mix (voice / 3) i_1 l) = 0
  · exact mul_eq_zero_of_right _ <| sum_eq_zero fun i _ => sum_eq_zero fun j _ => by
      --> i : ℕ;  x✝¹ : i ∈ range (flow_degree + 1);  j : ℕ;  x✝ : j ∈ range (flow_degree + 1)
      --> ⊢ J i j * (voice_mix (voice / 3) i k * voice_mix (voice / 3) j l) = 0
      clear mix; grind only [voice_mix_eq_zero, @zero i j]
  --> lt : k + l < levels tone_deep μ
  --> ⊢ r ^ μ.card * ∑ i ∈ range (flow_degree + 1), ∑ i_1 ∈ range (flow_degree + 1), J i i_1 * (voice_mix (voice / 3) i k * voice_mix (voice / 3) i_1 l) = voice_term voice k l (noteFind tone_deep μ)
  have most : levels tone_deep μ ≤ flow_degree + 1 :=
    le_of_forall_lt fun _ lt => Nat.lt_succ_of_le (h.le_degree ((h.lt_levels hd).1 lt))
  simp only [voice_term, (h.node_values hd lt.pos).1, voice_kept, ite_self, sum_sigma']
  refine congrArg _ (.symm <| sum_subset_zero_on_sdiff (by clear * - most; /-> ⊢ ((range (note_levels tone_deep (noteFind tone_deep μ))).sigma fun a => range (note_levels tone_deep (noteFind tone_deep μ) - a)) ⊆ (range (flow_degree + 1)).sigma fun a => range (flow_degree + 1) -/ grind)
    (fun _ mem => by rw [zero (by clear * - mem; grind), zero_mul]) fun ⟨i, j⟩ mem => ?_)
  --> x✝ : (_ : ℕ) × ℕ;  i j : ℕ
  --> mem : ⟨i, j⟩ ∈ (range (note_levels tone_deep (noteFind tone_deep μ))).sigma fun a => range (note_levels tone_deep (noteFind tone_deep μ) - a)
  --> ⊢ voice_mix (voice / 3) ⟨i, j⟩.fst k * voice_mix (voice / 3) ⟨i, j⟩.snd l * ((if voice % 3 = 2 then 0 else union_jet probe_exact (2 * order_number ⟨i, j⟩.fst ⟨i, j⟩.snd) (noteFind tone_deep μ)) + if voice % 3 = 0 then 0 else union_jet probe_exact (2 * order_number ⟨i, j⟩.fst ⟨i, j⟩.snd + 1) (noteFind tone_deep μ)) = J ⟨i, j⟩.fst ⟨i, j⟩.snd * (voice_mix (voice / 3) ⟨i, j⟩.fst k * voice_mix (voice / 3) ⟨i, j⟩.snd l)
  have factor (a) (ha : a < 2) := h.factor_eq (k := i) (l := j) (h.probe_lt h.probe.1)
    (by clear * - mem most; grind) ha
  --> factor : ∀ a < 2, probeFactor probe_exact (2 * order_number i j + a) = (probeTerm probe_exact i j) (probed bendPoly probe_exact a)
  simp [find, h.union_jet_eq h.probe.1 (find ▸ (h.lt_levels hd).1 lt), J, sum_filter,
    sum_range_succ, ← factor, mul_comm]

end VoiceFacts

end Jellium.Flow

end Flow.VoiceFacts

section Flow.DuetFacts

/-! # The square of a voice, from the certificate

One of its Hermite coefficients is a double sum. We split the chord between the two vertices, and
then add lines. The certificate writes each sum as a recursion on tallies, which stops when a vertex
has no more room in the dictionary.

The certificate has no lists, so a chord is four numbers `t w n axes`. Its `n` slots decrease
from `t - 1`, and their gaps are the digits of `w`, in a base that shrinks with them. For example,
`motif 8 (3 + 8 * 4) 3 = [7, 4, 0]`, and with the axes `0b001` that gives the chord `[15, 8, 0]`. -/

open Numerics Finset

namespace Jellium.Flow

variable {S B H a b d n t v w base ratio under floor after need top copies room axes bound : ℕ}
  {X Y : Multiset ℕ → ℕ} {p q : Multiset ℕ → ℝ} {α β μ : Multiset ℕ}
  {g : Multiset ℕ → Multiset ℕ → ℝ}

/-- We can tally with these numbers. -/
def CanTally (base ratio under : ℕ) : Prop :=
  base ≠ 0 → IsBase base ∧ tally_ratio base ≤ ratio ∧ ratio ≤ base ∧ 8 ≤ under

theorem CanTally.mul (h : CanTally base ratio under) (pos : 0 < n := by positivity) :
    CanTally base ratio (under * n) :=
  fun ne => (h ne).imp_right (by have := Nat.le_mul_of_pos_right under pos; /-> this : under ≤ under * n  ⊢ tally_ratio base ≤ ratio ∧ ratio ≤ base ∧ 8 ≤ under → tally_ratio base ≤ ratio ∧ ratio ≤ base ∧ 8 ≤ under * n -/ omega)

theorem canTally_form (form : ℕ) :
    CanTally (tally_base form) (tally_ratio (tally_base form)) (tally_gain form) :=
  fun _ => ⟨isBase_form form, le_rfl, (isBase_form form).fits.2,
    Nat.pow_le_pow_right (i := 3) two_pos le_self_add⟩

/-! ## Lines -/

/-- Two bars give a tally of their dot product. -/
theorem IsBar.tallies {x y : ℕ → ℝ} (ha : IsBar a x) (hb : IsBar b y) :
    letI other := if a = 0 then 0 else b
    Tallies 0x200000000000 0x2000000 (if other = 0 then 0 else bar_dot under a other)
      (2 ^ 62 / under * ∑ c ∈ range 2, x c * y c) := by
  unfold IsBar at ha hb
  --> ha : if a = 0 then ∀ c < 2, x c = 0 else ∃ y, (∀ (c : ℕ), x c = ↑(a / 4503599627370496) / 2 ^ 37 * y c) ∧ Codes 33554432 (a % 67108864) (y 0) ∧ Codes 33554432 (a / 67108864 % 67108864) (y 1)
  --> hb : if b = 0 then ∀ c < 2, y c = 0 else ∃ y_1, (∀ (c : ℕ), y c = ↑(b / 4503599627370496) / 2 ^ 37 * y_1 c) ∧ Codes 33554432 (b % 67108864) (y_1 0) ∧ Codes 33554432 (b / 67108864 % 67108864) (y_1 1)
  split_ifs at ha hb with left right right <;> simp only [left, right, reduceIte]
  --> left : a = 0;  ha : ∀ c < 2, x c = 0;  right : b = 0;  hb : ∀ c < 2, y c = 0
  --> ⊢ Tallies 35184372088832 33554432 0 (2 ^ 62 / ↑under * ∑ c ∈ range 2, x c * y c)
  iterate 3 exact .zero (by simp [sum_range_succ, ha, hb])
  --> left : ¬a = 0
  --> ha : ∃ y, (∀ (c : ℕ), x c = ↑(a / 4503599627370496) / 2 ^ 37 * y c) ∧ Codes 33554432 (a % 67108864) (y 0) ∧ Codes 33554432 (a / 67108864 % 67108864) (y 1)
  --> right : ¬b = 0
  --> hb : ∃ y_1, (∀ (c : ℕ), y c = ↑(b / 4503599627370496) / 2 ^ 37 * y_1 c) ∧ Codes 33554432 (b % 67108864) (y_1 0) ∧ Codes 33554432 (b / 67108864 % 67108864) (y_1 1)
  --> ⊢ Tallies 35184372088832 33554432 (bar_dot under a b) (2 ^ 62 / ↑under * ∑ c ∈ range 2, x c * y c)
  obtain ⟨x', hx, hs, hu⟩ := ha
  --> x' : ℕ → ℝ;  hx : ∀ (c : ℕ), x c = ↑(a / 4503599627370496) / 2 ^ 37 * x' c
  --> hs : Codes 33554432 (a % 67108864) (x' 0);  hu : Codes 33554432 (a / 67108864 % 67108864) (x' 1)
  obtain ⟨y', hy, ht, hv⟩ := hb
  --> y' : ℕ → ℝ;  hy : ∀ (c : ℕ), y c = ↑(b / 4503599627370496) / 2 ^ 37 * y' c
  --> ht : Codes 33554432 (b % 67108864) (y' 0);  hv : Codes 33554432 (b / 67108864 % 67108864) (y' 1)
  unfold bar_dot
  --> ⊢ Tallies 35184372088832 33554432 (have scale := a / 4503599627370496 * (b / 4503599627370496); have s := a % 67108864; have t := b % 67108864; have u := a / 67108864 % 67108864; have v := b / 67108864 % 67108864; have size := 549755813888 * scale / under; 35184372088832 * (size / 33554432 + 2) + (s * t + u * v + 4503599627370496 - 33554432 * (s + t + u + v)) / 4096 * scale / under - size) …
  extract_lets scale s t u v size
  --> scale s t u v size : ℕ  ⊢ Tallies 35184372088832 33554432 (… - size) …
  refine .congr (x := scale / under * ((x' 0 * y' 0 + x' 1 * y' 1) / 4096)) ⟨by simp, fun _ => ?_⟩
    (by simp only [sum_range_succ, sum_range_zero, hx, hy, scale, Nat.cast_mul]; /-> ⊢ ↑(a / 4503599627370496) * ↑(b / 4503599627370496) / ↑under * ((x' 0 * y' 0 + x' 1 * y' 1) / 4096) = 2 ^ 62 / ↑under * (0 + ↑(a / 4503599627370496) / 2 ^ 37 * x' 0 * (↑(b / 4503599627370496) / 2 ^ 37 * y' 0) + ↑(a / 4503599627370496) / 2 ^ 37 * x' 1 * (↑(b / 4503599627370496) / 2 ^ 37 * y' 1)) -/ ring)
  --> x✝ : 35184372088832 ≠ 0
  --> ⊢ ∃ r c, ↑… = ↑35184372088832 * ↑r + c ∧ |↑c| ≤ ↑33554432 * ↑r ∧ |↑scale / ↑under * ((x' 0 * y' 0 + x' 1 * y' 1) / 4096) - ↑c| ≤ ↑r
  have near := hs.dot ht hu hv
  --> near : |↑(codeDot 33554432 (a % 67108864) (b % 67108864) (a / 67108864 % 67108864) (b / 67108864 % 67108864)) - 2 * ↑33554432 ^ 2| ≤ 1.99 * ↑33554432 ^ 2 ∧ |x' 0 * y' 0 + x' 1 * y' 1 - (↑(codeDot 33554432 (a % 67108864) (b % 67108864) (a / 67108864 % 67108864) (b / 67108864 % 67108864)) - 2 * ↑33554432 ^ 2)| ≤ 1.998 * ↑33554432
  have floor := cast_div_near (codeDot 0x2000000 s t u v) 4096
  --> floor : ↑(codeDot 33554432 s t u v / 4096) ≤ ↑(codeDot 33554432 s t u v) / ↑4096 ∧ ↑(codeDot 33554432 s t u v) / ↑4096 < ↑(codeDot 33554432 s t u v / 4096) + 1
  rw [show _ - _ * (s + t + u + v) = codeDot 0x2000000 s t u v by
    simp only [codeDot, Nat.reducePow, Nat.reduceMul]]
  --> ⊢ ∃ r c, ↑(… + codeDot 33554432 s t u v / 4096 * scale / under - size) = ↑35184372088832 * ↑r + c ∧ …
  generalize codeDot 0x2000000 s t u v / 4096 = r, x' 0 * y' 0 + x' 1 * y' 1 = z at *
  --> r : ℕ;  z : ℝ;  near : … ∧ |z - …| ≤ 1.998 * ↑33554432
  --> floor : ↑r ≤ ↑(codeDot 33554432 s t u v) / ↑4096 ∧ ↑(codeDot 33554432 s t u v) / ↑4096 < ↑r + 1
  --> ⊢ ∃ r_1 c, ↑(… + r * scale / under - size) = ↑35184372088832 * ↑r_1 + c ∧ |↑c| ≤ ↑33554432 * ↑r_1 ∧ |↑scale / ↑under * (z / 4096) - ↑c| ≤ ↑r_1
  replace near : |(r - 2 ^ 39 : ℝ)| ≤ 2 ^ 39 ∧ |r - 2 ^ 39 - z / 4096| ≤ 2 ^ 14 := by
    push_cast [abs_le] at near floor ⊢
    --> floor : ↑r ≤ ↑(codeDot 33554432 s t u v) / 4096 ∧ ↑(codeDot 33554432 s t u v) / 4096 < ↑r + 1
    --> near : (-(1.99 * 33554432 ^ 2) ≤ … - 2 * 33554432 ^ 2 ∧ … - 2 * 33554432 ^ 2 ≤ 1.99 * 33554432 ^ 2) ∧ -(1.998 * 33554432) ≤ z - (↑(codeDot 33554432 (a % 67108864) (b % 67108864) (a / 67108864 % 67108864) (b / 67108864 % 67108864)) - 2 * 33554432 ^ 2) ∧ z - (↑(codeDot 33554432 (a % 67108864) (b % 67108864) (a / 67108864 % 67108864) (b / 67108864 % 67108864)) - 2 * 33554432 ^ 2) ≤ 1.998 * 33554432
    --> ⊢ (-2 ^ 39 ≤ ↑r - 2 ^ 39 ∧ ↑r - 2 ^ 39 ≤ 2 ^ 39) ∧ -2 ^ 14 ≤ ↑r - 2 ^ 39 - z / 4096 ∧ ↑r - 2 ^ 39 - z / 4096 ≤ 2 ^ 14
    and_intros <;> linarith
  have own := cast_div_near (r * scale) under
  --> own : ↑(r * scale / under) ≤ ↑(r * scale) / ↑under ∧ ↑(r * scale) / ↑under < ↑(r * scale / under) + 1
  have bias : (size : ℝ) ≤ _ ∧ _ < (size : ℝ) + 1 := cast_div_near (0x8000000000 * scale) under
  --> bias : ↑size ≤ ↑(549755813888 * scale) / ↑under ∧ ↑(549755813888 * scale) / ↑under < ↑size + 1
  have radius : (size + 1 : ℝ) ≤ 2 ^ 25 * ((size / 0x2000000 : ℕ) + 1) := mod_cast by omega
  have weight : (0 : ℝ) ≤ scale / under := by positivity
  generalize r * scale / under = k at *
  --> k : ℕ;  own : ↑k ≤ ↑(r * scale) / ↑under ∧ ↑(r * scale) / ↑under < ↑k + 1
  --> ⊢ ∃ r c, ↑(… + k - size) = ↑35184372088832 * ↑r + c ∧ |↑c| ≤ ↑33554432 * ↑r ∧ |↑scale / ↑under * (z / 4096) - ↑c| ≤ ↑r
  refine ⟨size / 0x2000000 + 2, k - size, by omega, ?_⟩
  --> ⊢ |↑(↑k - ↑size)| ≤ ↑33554432 * ↑(size / 33554432 + 2) ∧ |↑scale / ↑under * (z / 4096) - ↑(↑k - ↑size)| ≤ ↑(size / 33554432 + 2)
  push_cast [mul_div_assoc, abs_le] at own bias near ⊢
  --> own : ↑k ≤ ↑r * (↑scale / ↑under) ∧ ↑r * (↑scale / ↑under) < ↑k + 1
  --> bias : ↑size ≤ 549755813888 * (↑scale / ↑under) ∧ 549755813888 * (↑scale / ↑under) < ↑size + 1
  --> near : (-2 ^ 39 ≤ ↑r - 2 ^ 39 ∧ ↑r - 2 ^ 39 ≤ 2 ^ 39) ∧ -2 ^ 14 ≤ ↑r - 2 ^ 39 - z / 4096 ∧ ↑r - 2 ^ 39 - z / 4096 ≤ 2 ^ 14
  --> ⊢ (-(33554432 * (↑(size / 33554432) + 2)) ≤ ↑k - ↑size ∧ ↑k - ↑size ≤ 33554432 * (↑(size / 33554432) + 2)) ∧ -(↑(size / 33554432) + 2) ≤ ↑scale / ↑under * (z / 4096) - (↑k - ↑size) ∧ ↑scale / ↑under * (z / 4096) - (↑k - ↑size) ≤ ↑(size / 33554432) + 2
  and_intros <;> nlinarith only [own, bias, near, radius, weight]

/-- A loop over the first `n` slots of an interval, if the others add nothing. -/
theorem Tallies.slots {T : ℕ → ℕ} {x : ℕ → ℝ} {c : ℝ} (le : n ≤ b - a)
    (zero : ∀ i, n ≤ i → a + i < b → x (a + i) = 0)
    (each : ∀ i < n, Tallies base ratio (T i) (c * x (a + i))) :
    Tallies base ratio (∑ i ∈ range n, T i) (c * ∑ s ∈ Ico a b, x s) := by
  rw [sum_Ico_eq_sum_range, ← sum_subset (range_mono le) (by grind), mul_sum]
  --> ⊢ Tallies base ratio (∑ i ∈ range n, T i) (∑ i ∈ range n, c * x (a + i))
  exact .sum fun i lt => each i (mem_range.1 lt)

namespace Sings

variable (hX : Sings base S B H X p) (hY : Sings base S B H Y q)
include hX hY

/-- A line needs a bar in both staves. -/
theorem lt_length (ne : p μ * q μ ≠ 0) (mem : v ∈ μ) :
    v / 2 < min (X 0) (Y 0) / 0x40000000000000 := by
  have := (mul_ne_zero_iff.1 ne).imp
    (fun ne => hX.staves.lt_length (μ := 0) (v := v) (hX.found ne) (by simpa))
    fun ne => hY.staves.lt_length (μ := 0) (v := v) (hY.found ne) (by simpa)
  --> this : v / 2 < X 0 / 18014398509481984 ∧ v / 2 < Y 0 / 18014398509481984
  omega

theorem silent (le : min (X 0) (Y 0) / 0x40000000000000 ≤ v / 2) (μ) :
    p (v ::ₘ μ) * q (v ::ₘ μ) = 0 :=
  by_contra fun ne => le.not_gt (hX.lt_length hY ne (by simp))

/-- There are no more lines if either stave is too short. -/
theorem further_zero
    (out : min (X 0) (Y 0) / 0x40000000000000 ≤ (if need = 0 then 0 else floor) ∨ room = 0) :
    further floor after room need top copies (fun ρ => p ρ * q ρ) = 0 := by
  obtain _ | room := room
  --> out : (min (X 0) (Y 0) / 18014398509481984 ≤ if need = 0 then 0 else floor) ∨ 0 = 0
  --> ⊢ (further floor after 0 need top copies fun ρ => p ρ * q ρ) = 0
  · rfl
  --> out : (min (X 0) (Y 0) / 18014398509481984 ≤ if need = 0 then 0 else floor) ∨ room + 1 = 0
  --> ⊢ (further floor after (room + 1) need top copies fun ρ => p ρ * q ρ) = 0
  refine sum_eq_zero fun s mem => sum_eq_zero fun c _ => ?_
  --> s : ℕ;  mem : s ∈ Ico (if need = 0 then 0 else floor) (if need = 0 then min top after else top)
  --> c : ℕ;  x✝ : c ∈ range 2
  --> ⊢ ((if need < 2 then (fun ρ => p ρ * q ρ) {2 * s + c} else 0) + further floor after room (need - 1) (s + 1) (if s + 1 = top then copies + 1 else 1) fun ρ => (fun ρ => p ρ * q ρ) ((2 * s + c) ::ₘ ρ)) / ↑(if s + 1 = top then copies + 1 else 1) = 0
  have zero := hX.silent hY (v := 2 * s + c) (by rw [mem_Ico] at mem; /-> mem : (if need = 0 then 0 else floor) ≤ s ∧ s < if need = 0 then min top after else top  ⊢ min (X 0) (Y 0) / 18014398509481984 ≤ (2 * s + c) / 2 -/ omega)
  --> zero : ∀ (μ : Multiset ℕ), p ((2 * s + c) ::ₘ μ) * q ((2 * s + c) ::ₘ μ) = 0
  simp only [← Multiset.cons_zero, zero]
  --> ⊢ ((if need < 2 then 0 else 0) + further floor after room (need - 1) (s + 1) … fun ρ => 0) / … = 0
  simp [further_eq_zero]

/-- The recursion over the lines, with the short codes in the bars. -/
theorem tallies_rough (real : base ≠ 0) (few : need < 2) {low high own}
    (ends : (if need = 0 then 0 else floor) = low ∧
      (if need = 0 then min top after else top) = high)
    (same : own = if high = top then copies else 0) :
    Tallies 0x200000000000 0x2000000 (duet_rough B H low after high own under (X 0) (Y 0) room)
      (2 ^ 62 / under * further floor after (room + 1) need top copies fun ρ => p ρ * q ρ) := by
  induction room using Nat.strong_induction_on
    generalizing X Y p q need low high own top copies under with | _ room ih
  wlog order : X 0 ≤ Y 0 generalizing X Y p q
  --> this : ∀ {X Y : Multiset ℕ → ℕ} {p q : Multiset ℕ → ℝ}, Sings base S B H X p → Sings base S B H Y q → X 0 ≤ Y 0 → Tallies 35184372088832 33554432 (duet_rough B H low after high own under (X 0) (Y 0) room) (2 ^ 62 / ↑under * further floor after (room + 1) need top copies fun ρ => p ρ * q ρ)
  --> order : ¬X 0 ≤ Y 0
  · convert this hY hX (by omega) using 1
    --> ⊢ duet_rough B H low after high own under (X 0) (Y 0) room = duet_rough B H low after high own under (Y 0) (X 0) room
    · rw [duet_rough, duet_rough, min_comm (X 0), max_comm, min_comm (X 0 / _ % _)]
    --> ⊢ … = 2 ^ 62 / ↑under * further floor after (room + 1) need top copies fun ρ => q ρ * p ρ
    · simp only [mul_comm]
  --> order : X 0 ≤ Y 0
  rw [duet_rough.eq_def, min_eq_left order, max_eq_right order]
  extract_lets n P Q again inner last line
  --> n P Q again inner : ℕ;  last line : ℕ → ℕ
  --> ⊢ Tallies 35184372088832 33554432 (∑ i ∈ range n, last i + if inner = 0 then 0 else ∑ v ∈ range (2 * if inner = 255 then n else min n (inner - low)), line v) …
  have more {i} (lt : i < n) :
      (if low + i + 1 = top then copies + 1 else 1) = if i = again then own + 1 else 1 := by
    split_ifs at same ends ⊢ <;> omega
  simp only [further, ends, few, ite_true, add_div, sum_add_distrib, mul_add, ← Multiset.cons_zero]
  -- The first loop ends the diagram with one more line.
  refine .add (.slots (by omega) (fun i _ _ => sum_eq_zero fun c _ => ?_) fun i lt => ?_) ?_
  --> i : ℕ;  x✝² : n ≤ i;  x✝¹ : low + i < high;  c : ℕ;  x✝ : c ∈ range 2
  --> ⊢ p ((2 * (low + i) + c) ::ₘ 0) * q ((2 * (low + i) + c) ::ₘ 0) / ↑(if low + i + 1 = top then copies + 1 else 1) = 0
  · rw [hX.silent hY (by omega), zero_div]
  --> i : ℕ;  lt : i < n
  --> ⊢ Tallies 35184372088832 33554432 (last i) (2 ^ 62 / ↑under * ∑ x ∈ range 2, p ((2 * (low + i) + x) ::ₘ 0) * q ((2 * (low + i) + x) ::ₘ 0) / ↑(if low + i + 1 = top then copies + 1 else 1))
  · simp only [last, P, Q, add_assoc B, add_assoc _ low]
    refine ((hX.bar real (by omega)).tallies (hY.bar real (by omega))).congr ?_
    --> ⊢ 2 ^ 62 / ↑(if i = again then under * (own + 1) else under) * ∑ c ∈ range 2, p ((2 * (low + i) + c) ::ₘ 0) * q ((2 * (low + i) + c) ::ₘ 0) = 2 ^ 62 / ↑under * …
    rw [← sum_div, more lt, div_mul_div_comm, mul_div_right_comm]
    --> ⊢ … = 2 ^ 62 / (↑under * ↑(if i = again then own + 1 else 1)) * ∑ i_1 ∈ range 2, p ((2 * (low + i) + i_1) ::ₘ 0) * q ((2 * (low + i) + i_1) ::ₘ 0)
    split_ifs <;> simp
  -- The second goes on from that line.
  --> ⊢ Tallies 35184372088832 33554432 (if inner = 0 then 0 else …) (2 ^ 62 / ↑under * ∑ x ∈ Ico low high, ∑ x_1 ∈ range 2, (further floor after room (need - 1) (x + 1) (if x + 1 = top then copies + 1 else 1) fun ρ => p ((2 * x + x_1) ::ₘ ρ) * q ((2 * x + x_1) ::ₘ ρ)) / ↑(if x + 1 = top then copies + 1 else 1))
  rw [ite_eq_right_iff.2 fun zero => by simp [zero], sum_range_mul]
  --> ⊢ Tallies 35184372088832 33554432 (∑ s ∈ range (if inner = 255 then n else min n (inner - low)), ∑ c ∈ range 2, line (2 * s + c)) …
  refine .slots (by split_ifs <;> omega) (fun i le _ => sum_eq_zero fun c _ => ?_) fun i lt => ?_
  --> i : ℕ;  le : (if inner = 255 then n else min n (inner - low)) ≤ i;  x✝¹ : low + i < high;  c : ℕ
  --> x✝ : c ∈ range 2
  --> ⊢ (further floor after room (need - 1) (low + i + 1) (if low + i + 1 = top then copies + 1 else 1) fun ρ => p ((2 * (low + i) + c) ::ₘ ρ) * q ((2 * (low + i) + c) ::ₘ ρ)) / ↑(if low + i + 1 = top then copies + 1 else 1) = 0
  · rw [(hX.cons _).further_zero (hY.cons _) (.inl <| not_lt.1 fun long => ?_), zero_div]
    --> long : (if need - 1 = 0 then 0 else floor) < min (X ((2 * (low + i) + c) ::ₘ 0)) (Y ((2 * (low + i) + c) ::ₘ 0)) / 18014398509481984
    --> ⊢ False
    have := (le_min_iff.1 (Nat.div_pos_iff.1 long.pos).2).imp hX.staves.inner hY.staves.inner
    --> this : min ((2 * (low + i) + c) / 2) 254 < X 0 / 70368744177664 % 256 ∧ min ((2 * (low + i) + c) / 2) 254 < Y 0 / 70368744177664 % 256
    have := hX.staves.lt_length (v := 2 * (low + i) + c) (μ := 0) (by omega) le_rfl
    --> this : (2 * (low + i) + c) / 2 < X 0 / 18014398509481984
    split_ifs at le <;> omega
  --> i : ℕ;  lt : i < if inner = 255 then n else min n (inner - low)
  --> ⊢ Tallies 35184372088832 33554432 (∑ c ∈ range 2, line (2 * i + c)) (2 ^ 62 / ↑under * ∑ x ∈ range 2, (further floor after room (need - 1) (low + i + 1) (if low + i + 1 = top then copies + 1 else 1) fun ρ => p ((2 * (low + i) + x) ::ₘ ρ) * q ((2 * (low + i) + x) ::ₘ ρ)) / ↑(if low + i + 1 = top then copies + 1 else 1))
  replace lt : i < n := by split_ifs at lt <;> omega
  rw [mul_sum]
  --> ⊢ Tallies 35184372088832 33554432 (∑ c ∈ range 2, line (2 * i + c)) (∑ i_1 ∈ range 2, 2 ^ 62 / ↑under * ((further floor after room (need - 1) (low + i + 1) … fun ρ => p ((2 * (low + i) + i_1) ::ₘ ρ) * q ((2 * (low + i) + i_1) ::ₘ ρ)) / …))
  refine .sum fun c hc => ?_
  --> c : ℕ;  hc : c ∈ range 2
  --> ⊢ Tallies 35184372088832 33554432 (line (2 * i + c)) (2 ^ 62 / ↑under * ((further floor after room (need - 1) (low + i + 1) … fun ρ => p ((2 * (low + i) + c) ::ₘ ρ) * q ((2 * (low + i) + c) ::ₘ ρ)) / …))
  rw [mem_range] at hc
  --> hc : c < 2
  have place (x) : H + 2 * (x + low) + (2 * i + c) = H + 2 * x + (2 * (low + i) + c) := by ring
  simp only [line, P, Q, place, show (2 * i + c) / 2 = i by omega, more lt]
  rw [hX.staves.hop (by omega), hY.staves.hop (by omega)]
  refine .skip (fun out => ?_) fun goes => ?_
  --> out : (if X ((2 * (low + i) + c) ::ₘ 0) < 18014398509481984 then 0 else Y ((2 * (low + i) + c) ::ₘ 0)) < 18014398509481984 ∨ room = 0
  --> ⊢ 2 ^ 62 / ↑under * ((further floor after room (need - 1) (low + i + 1) (if i = again then own + 1 else 1) …) / ↑(if i = again then own + 1 else 1)) = 0
  · rw [(hX.cons _).further_zero (hY.cons _) (by split_ifs at out <;> omega), zero_div, mul_zero]
  --> goes : ¬((if X ((2 * (low + i) + c) ::ₘ 0) < 18014398509481984 then 0 else Y ((2 * (low + i) + c) ::ₘ 0)) < 18014398509481984 ∨ room = 0)
  --> ⊢ (long)
  rw [ite_eq_right (c := X _ < _) fun short => goes (by simp only [short, ite_true]; /-> short : X ((2 * (low + i) + c) ::ₘ 0) < 18014398509481984  ⊢ 0 < 18014398509481984 ∨ room = 0 -/ omega)]
  --> ⊢ Tallies 35184372088832 33554432 (duet_rough B H 0 after (min (low + i + 1) after) (if low + i < after then if i = again then own + 1 else 1 else 0) (under * if i = again then own + 1 else 1) (X ((2 * (low + i) + c) ::ₘ 0)) (Y ((2 * (low + i) + c) ::ₘ 0)) (room - 1)) (2 ^ 62 / ↑under * ((further floor after room (need - 1) (low + i + 1) (if i = again then own + 1 else 1) …) / ↑(if i = again then own + 1 else 1)))
  refine (ih (room - 1) (need := need - 1) (top := low + i + 1) (by omega) (hX.cons _) (hY.cons _)
    (by omega) (by split_ifs <;> omega) (if_congr (by omega) rfl rfl)).congr ?_
  --> ⊢ (2 ^ 62 / ↑… * further floor after (room - 1 + 1) (need - 1) (low + i + 1) (if i = again then own + 1 else 1) …) = 2 ^ 62 / ↑under * ((further floor after room (need - 1) (low + i + 1) (if i = again then own + 1 else 1) fun ρ => p ((2 * (low + i) + c) ::ₘ ρ) * q ((2 * (low + i) + c) ::ₘ ρ)) / ↑(if i = again then own + 1 else 1))
  rw [Nat.sub_add_cancel (by omega), Nat.cast_mul]
  --> ⊢ (2 ^ 62 / (↑under * ↑(if i = again then own + 1 else 1)) * further floor after room (need - 1) (low + i + 1) (if i = again then own + 1 else 1) …) = …
  ring

variable (can : CanTally base ratio under)
include can

/-- The diagram with no more lines. -/
theorem tallies_ends {P : Prop} [Decidable P] (some : X 0 ≠ 0 ∧ Y 0 ≠ 0) :
    Tallies base ratio
      (if P then duet_ends base ratio under (S + X 0 % 0x400000) (S + Y 0 % 0x400000) else 0)
      (2 ^ 62 / under * if P then p 0 * q 0 else 0) := by
  unfold duet_ends
  --> ⊢ Tallies base ratio (if P then if base = 0 then 1 else tally_times base ratio under (voice_wide (S + X 0 % 4194304)) (voice_wide (S + Y 0 % 4194304)) else 0) …
  split_ifs with _ real
  --> _ : P;  real : base = 0  ⊢ Tallies base ratio 1 (2 ^ 62 / ↑under * (p 0 * q 0))
  · simp [Tallies, real]
  --> _ : P;  real : ¬base = 0
  --> ⊢ Tallies base ratio (tally_times base ratio under (voice_wide (S + X 0 % 4194304)) (voice_wide (S + Y 0 % 4194304))) (2 ^ 62 / ↑under * (p 0 * q 0))
  · obtain ⟨base, low, high, large⟩ := can real
    --> hX : Sings base✝ S B H X p;  hY : Sings base✝ S B H Y q;  can : CanTally base✝ ratio under
    --> real : ¬base✝ = 0;  base : IsBase base✝;  low : tally_ratio base✝ ≤ ratio;  high : ratio ≤ base✝
    --> large : 8 ≤ under
    --> ⊢ Tallies base✝ ratio (tally_times base✝ ratio under (voice_wide (S + X 0 % 4194304)) (voice_wide (S + Y 0 % 4194304))) (2 ^ 62 / ↑under * (p 0 * q 0))
    exact (hX.wide real some.1).tallies (hY.wide real some.2) ⟨base.fits.1.trans_le low, high⟩ large
  --> _ : ¬P  ⊢ Tallies base ratio 0 (2 ^ 62 / ↑under * 0)
  · exact .zero (mul_zero _)

/-- The recursion over the lines, with wide numbers. It turns to the bars if the base allows. -/
theorem tallies_lines :
    Tallies base ratio
      (duet_lines base ratio S B H floor after need top copies under (X 0) (Y 0) room)
      (2 ^ 62 / under * further floor after (room + 1) need top copies fun ρ => p ρ * q ρ) := by
  induction room using Nat.strong_induction_on generalizing X Y p q need top copies under with
  | _ room ih
  --> ih : ∀ m < room, ∀ {under need top copies : ℕ} {X Y : Multiset ℕ → ℕ} {p q : Multiset ℕ → ℝ}, Sings base S B H X p → Sings base S B H Y q → CanTally base ratio under → Tallies base ratio (duet_lines base ratio S B H floor after need top copies under (X 0) (Y 0) m) (2 ^ 62 / ↑under * further floor after (m + 1) need top copies fun ρ => p ρ * q ρ)
  rw [duet_lines.eq_def]
  extract_lets low high line
  --> low high : ℕ;  line : ℕ → ℕ
  --> ⊢ Tallies base ratio (if base = 35184372088832 ∧ need < 2 then duet_rough B H low after high (if high = top then copies else 0) under (X 0) (Y 0) room else ∑ v ∈ range (2 * (min (min (X 0) (Y 0) / 18014398509481984) high - low)), line (2 * low + v)) …
  split
  --> h✝ : base = 35184372088832 ∧ need < 2
  --> ⊢ Tallies base ratio (duet_rough B H low after high (if high = top then copies else 0) under (X 0) (Y 0) room) …
  · obtain ⟨rfl, few⟩ := ‹_ ∧ _›
    --> few : need < 2
    --> ih : ∀ m < room, ∀ {under need top copies : ℕ} {X Y : Multiset ℕ → ℕ} {p q : Multiset ℕ → ℝ}, Sings 35184372088832 S B H X p → Sings 35184372088832 S B H Y q → CanTally 35184372088832 ratio under → Tallies 35184372088832 ratio (duet_lines 35184372088832 ratio S B H floor after need top copies under (X 0) (Y 0) m) …
    --> hX : Sings 35184372088832 S B H X p;  hY : Sings 35184372088832 S B H Y q
    --> can : CanTally 35184372088832 ratio under;  h✝ : 35184372088832 = 35184372088832 ∧ need < 2
    --> ⊢ Tallies 35184372088832 ratio … …
    exact (hX.tallies_rough hY (by simp) few ⟨rfl, rfl⟩ rfl).mono (can (by simp)).2.1
  --> h✝ : ¬(base = 35184372088832 ∧ need < 2)  ⊢ Tallies base ratio (∑ v ∈ …, line (2 * low + v)) …
  simp only [further, sum_range_mul, ← Multiset.cons_zero]
  refine .slots (a := low) (b := high) (by omega) (fun i _ _ => sum_eq_zero fun c _ => ?_)
    fun i lt => ?_
  --> i : ℕ;  x✝² : min (min (X 0) (Y 0) / 18014398509481984) high - low ≤ i;  x✝¹ : low + i < high;  c : ℕ
  --> x✝ : c ∈ range 2
  --> ⊢ ((if need < 2 then p ((2 * (low + i) + c) ::ₘ 0) * q ((2 * (low + i) + c) ::ₘ 0) else 0) + further floor after room (need - 1) (low + i + 1) (if low + i + 1 = top then copies + 1 else 1) fun ρ => p ((2 * (low + i) + c) ::ₘ ρ) * q ((2 * (low + i) + c) ::ₘ ρ)) / ↑(if low + i + 1 = top then copies + 1 else 1) = 0
  · simp [hX.silent hY (v := 2 * (low + i) + c) (by omega), further_eq_zero, -Multiset.cons_zero]
  --> i : ℕ;  lt : i < min (min (X 0) (Y 0) / 18014398509481984) high - low
  --> ⊢ Tallies base ratio (∑ c ∈ range 2, line (2 * low + (2 * i + c))) (2 ^ 62 / ↑under * ∑ x ∈ range 2, ((if need < 2 then p ((2 * (low + i) + x) ::ₘ 0) * q ((2 * (low + i) + x) ::ₘ 0) else 0) + further floor after room (need - 1) (low + i + 1) (if low + i + 1 = top then copies + 1 else 1) fun ρ => p ((2 * (low + i) + x) ::ₘ ρ) * q ((2 * (low + i) + x) ::ₘ ρ)) / ↑(if low + i + 1 = top then copies + 1 else 1))
  rw [mul_sum]
  --> ⊢ Tallies base ratio … (∑ i_1 ∈ range 2, 2 ^ 62 / ↑under * (((if need < 2 then p ((2 * (low + i) + i_1) ::ₘ 0) * q ((2 * (low + i) + i_1) ::ₘ 0) else 0) + further floor after room (need - 1) (low + i + 1) … fun ρ => p ((2 * (low + i) + i_1) ::ₘ ρ) * q ((2 * (low + i) + i_1) ::ₘ ρ)) / …))
  refine .sum fun c hc => ?_
  --> c : ℕ;  hc : c ∈ range 2
  --> ⊢ Tallies base ratio (line (2 * low + (2 * i + c))) (2 ^ 62 / ↑under * (((if need < 2 then p ((2 * (low + i) + c) ::ₘ 0) * q ((2 * (low + i) + c) ::ₘ 0) else 0) + further floor after room (need - 1) (low + i + 1) … fun ρ => p ((2 * (low + i) + c) ::ₘ ρ) * q ((2 * (low + i) + c) ::ₘ ρ)) / …))
  have slot : (2 * (low + i) + c) / 2 = low + i := by rw [mem_range] at hc; /-> hc : c < 2 -/ omega
  rw [← add_assoc, ← mul_add]
  --> ⊢ Tallies base ratio (line (2 * (low + i) + c)) …
  generalize 2 * (low + i) + c = v at slot
  --> v : ℕ;  slot : v / 2 = low + i
  --> ⊢ Tallies base ratio (line v) (2 ^ 62 / ↑under * (((if need < 2 then p (v ::ₘ 0) * q (v ::ₘ 0) else 0) + further floor after room (need - 1) (low + i + 1) … fun ρ => p (v ::ₘ ρ) * q (v ::ₘ ρ)) / …))
  simp only [line, slot]
  rw [hX.staves.hop (by omega), hY.staves.hop (by omega), div_mul_div_comm, mul_div_right_comm,
    mul_add, ← Nat.cast_mul]
  replace hX := hX.cons v
  --> hX : Sings base S B H (fun μ => X (v ::ₘ μ)) fun μ => p (v ::ₘ μ)  ⊢ (long)
  replace hY := hY.cons v
  --> hY : Sings base S B H (fun μ => Y (v ::ₘ μ)) fun μ => q (v ::ₘ μ)  ⊢ (long)
  refine .skip (fun none => ?_) fun some => ?_
  --> none : (if X (v ::ₘ 0) = 0 then 0 else Y (v ::ₘ 0)) = 0
  --> ⊢ ((2 ^ 62 / ↑(under * if low + i + 1 = top then copies + 1 else 1) * if need < 2 then p (v ::ₘ 0) * q (v ::ₘ 0) else 0) + 2 ^ 62 / ↑(under * if low + i + 1 = top then copies + 1 else 1) * …) = 0
  · have zero := mul_eq_zero.2 <| (or_iff_not_imp_left.2 (ite_eq_left_iff.1 none)).imp
      (not_imp_not.1 hX.found) (not_imp_not.1 hY.found)
    --> zero : p (v ::ₘ 0) * q (v ::ₘ 0) = 0
    rw [hX.further_zero hY (by split_ifs at none <;> omega), zero]
    --> ⊢ (… * if need < 2 then 0 else 0) + … * 0 = 0
    simp
  --> some : ¬(if X (v ::ₘ 0) = 0 then 0 else Y (v ::ₘ 0)) = 0  ⊢ (long)
  replace some := (ite_ne_left_iff.1 some).imp_right Ne.symm
  --> some : ¬X (v ::ₘ 0) = 0 ∧ Y (v ::ₘ 0) ≠ 0  ⊢ (long)
  rw [ite_eq_right some.1]
  exact (hX.tallies_ends hY can.mul some).add <|
    .skip (fun _ => by rw [hX.further_zero hY (by omega), mul_zero]) fun _ =>
      (ih _ (by omega) hX hY can.mul).congr (by rw [Nat.sub_add_cancel (by omega)])

/-- **The diagrams of two tones.** We may skip their lines if the staves are too short, or if we
know that there are none. -/
theorem tallies_admitted (some : X α ≠ 0 ∧ Y β ≠ 0) {lines}
    (eq : lines = duet_lines base ratio S B H floor after need top 0 under (X α) (Y β) duet_room ∨
      lines = 0 ∧ (min (X α) (Y β) / 0x40000000000000 ≤ (if need = 0 then 0 else floor) ∨
        ∀ v ρ, p (α + v ::ₘ ρ) * q (β + v ::ₘ ρ) = 0)) :
    Tallies base ratio ((if need = 0 then
      duet_ends base ratio under (S + X α % 0x400000) (S + Y β % 0x400000) else 0) + lines)
      (2 ^ 62 / under * admitted floor after need top fun ρ => p (α + ρ) * q (β + ρ)) := by
  replace hX := hX.add α
  --> hX : Sings base S B H (fun μ => X (α + μ)) fun μ => p (α + μ)
  replace hY := hY.add β
  --> hY : Sings base S B H (fun μ => Y (β + μ)) fun μ => q (β + μ)
  have found (ρ) (ne : p (α + ρ) * q (β + ρ) ≠ 0) := hX.found (left_ne_zero_of_mul ne)
  --> found : ∀ (ρ : Multiset ℕ), p (α + ρ) * q (β + ρ) ≠ 0 → X (α + ρ) ≠ 0
  rw [← further_eq (room := duet_room + 1) (hX.staves.finite.subset found)
    fun ρ ne => (hX.staves.short (found ρ ne)).le.step, mul_add]
  --> ⊢ Tallies base ratio … ((2 ^ 62 / ↑under * if need = 0 then p (α + 0) * q (β + 0) else 0) + 2 ^ 62 / ↑under * further floor after (duet_room + 1) need top 0 fun a => p (α + a) * q (β + a))
  rw [← congrArg X (add_zero α), ← congrArg Y (add_zero β)] at some eq ⊢
  --> some : X (α + 0) ≠ 0 ∧ Y (β + 0) ≠ 0
  --> eq : lines = duet_lines base ratio S B H floor after need top 0 under (X (α + 0)) (Y (β + 0)) duet_room ∨ lines = 0 ∧ ((min (X (α + 0)) (Y (β + 0)) / 18014398509481984 ≤ if need = 0 then 0 else floor) ∨ …)
  --> ⊢ Tallies base ratio ((if need = 0 then duet_ends base ratio under (S + X (α + 0) % 4194304) (S + Y (β + 0) % 4194304) else 0) + lines) …
  refine (hX.tallies_ends hY can some).add ?_
  --> ⊢ Tallies base ratio lines (2 ^ 62 / ↑under * …)
  obtain rfl | ⟨rfl, none⟩ := eq
  --> ⊢ Tallies base ratio (duet_lines base ratio S B H floor after need top 0 under (X (α + 0)) (Y (β + 0)) duet_room) …
  · exact hX.tallies_lines hY can
  --> none : (min (X (α + 0)) (Y (β + 0)) / 18014398509481984 ≤ if need = 0 then 0 else floor) ∨ ∀ (v : ℕ) (ρ : Multiset ℕ), p (α + v ::ₘ ρ) * q (β + v ::ₘ ρ) = 0
  --> ⊢ Tallies base ratio 0 …
  · exact .zero <| mul_eq_zero_of_right _ <|
      none.elim (hX.further_zero hY ∘ .inl) (further_eq_zero ·)

end Sings

/-! ## Splits -/

/-- The `n` slots of a motif. -/
def motif (t w : ℕ) : ℕ → List ℕ
  | 0 => []
  | n + 1 => (t - 1) :: motif (t - w % t) (w / t) n

/-- Its pattern. -/
abbrev motifPattern (t w n : ℕ) : List ℕ := (motif t w n).map (2 * ·)

/-- Its chord with those axes. -/
def chord (t w n axes : ℕ) : List ℕ := withAxes (motifPattern t w n) axes

theorem chord_succ : chord t w (n + 1) axes =
    (2 * (t - 1) + axes % 2) :: chord (t - w % t) (w / t) n (axes / 2) := rfl

theorem le_of_mem_motif : ∀ s ∈ motif t w n, s ≤ t - 1 := by fun_induction motif <;> grind

theorem isPattern_motif (t w n) : IsPattern (motifPattern t w n) := by
  refine ⟨.map (R := (· ≥ ·)) _ (by simp) ?_, by simp⟩
  --> ⊢ List.Pairwise (fun x1 x2 => x1 ≥ x2) (motif t w n)
  fun_induction motif with
  --> ⊢ List.Pairwise (fun x1 x2 => x1 ≥ x2) []
  | case1 => exact .nil
  --> ih : List.Pairwise (fun x1 x2 => x1 ≥ x2) (motif (t✝ - w✝ % t✝) (w✝ / t✝) k✝)
  --> ⊢ List.Pairwise (fun x1 x2 => x1 ≥ x2) ((t✝ - 1) :: motif (t✝ - w✝ % t✝) (w✝ / t✝) k✝)
  | case2 _ _ _ ih => exact ih.cons fun s mem => (le_of_mem_motif s mem).trans (by omega)

theorem slots_chord : slots (chord t w n axes) = motif t w n :=
  mem_block_patternOf.1 (pairs.mem_block.2 (isPattern_motif t w n).map_slot)

theorem le_of_mem_chord (mem : v ∈ chord t w n axes) : v / 2 ≤ t - 1 :=
  le_of_mem_motif _ (show v / 2 ∈ (motif t w n : Multiset ℕ) from
    slots_chord (axes := axes) ▸ Multiset.mem_map_of_mem (· / 2) mem)

/-- The diagrams of a duet with the chord `μ` whose lines are admitted, if its vertices give `g`. -/
noncomputable def duetSum (floor after need top : ℕ) (g : Multiset ℕ → Multiset ℕ → ℝ)
    (μ : Multiset ℕ) : ℝ :=
  ∑ s ∈ splits μ, lineWeight s.1 * lineWeight s.2 *
    admitted floor after need top fun ρ => g (s.1 + ρ) (s.2 + ρ)

/-- A count of diagrams vanishes only if there are none. -/
theorem duetSum_pos {ρ} (nonneg : ∀ α β, 0 ≤ g α β)
    (finite : (fun ρ => g (α + ρ) (β + ρ)).support.Finite)
    (admits : Admits floor after need top (slots ρ)) (pos : 0 < g (α + ρ) (β + ρ)) :
    0 < duetSum floor after need top g (α + β) := by
  have weight := lineWeight_pos (σ := ℕ)
  --> weight : ∀ (μ : Multiset ℕ), 0 < lineWeight μ
  have each (P ρ α β) [Decidable P] :=
    ite_nonneg (p := P) (mul_nonneg (weight ρ).le (nonneg α β)) le_rfl
  --> each : ∀ (P : Prop) (ρ α β : Multiset ℕ) [inst : Decidable P], 0 ≤ if P then lineWeight ρ * g α β else 0
  refine sum_pos'
    (fun s _ => mul_nonneg (mul_pos (weight _) (weight _)).le (finsum_nonneg fun _ => each ..))
    ⟨(α, β), by simp, mul_pos (mul_pos (weight _) (weight _)) ?_⟩
  --> ⊢ 0 < admitted floor after need top fun ρ => g ((α, β).1 + ρ) ((α, β).2 + ρ)
  exact finsum_pos (fun _ => each ..) ⟨ρ, by simpa [admits, weight]⟩ (finite.subset (by simp))

/-- The splits that the certificate takes. -/
noncomputable def chordDeals (d bound t w n axes : ℕ) :=
  deals (toneWord d 0 0) bound (chord t w n axes) (2 * t + 2) 0 0

/-- What it divides each by. -/
noncomputable def splitUnder (d : ℕ) (α β : Multiset ℕ) : ℕ :=
  letI factorial (μ) := tone_factorial (span_start 3 d + toneWord d 0 0 μ % 0x400000)
  (if α = β then 2 else 1) * (factorial α * factorial β)

namespace ToneFacts

variable (h : ToneFacts) (hd : IsNoted d)
include h hd

theorem root_eq : tone_kept (span_start 3 d) = toneWord d 0 0 0 ∧ toneWord d 0 0 0 ≠ 0 := by
  refine ⟨?_, (h.toneWord_ne_zero hd.hasTones).2 (h.levels_zero hd)⟩
  --> ⊢ tone_kept (span_start 3 d) = toneWord d 0 0 0
  rw [h.toneWord_eq hd, ite_eq_left (h.levels_zero hd)]
  --> ⊢ tone_kept (span_start 3 d) = tone_kept (span_start 3 d + tone_number d (noteFind d 0) 0 0)
  simp [tone_number]

theorem toneWord_inj (some : toneWord d 0 0 α ≠ 0 ∧ toneWord d 0 0 β ≠ 0) :
    toneWord d 0 0 α = toneWord d 0 0 β ↔ α = β :=
  ⟨fun eq => (h.tone_inj hd.hasTones some.1 some.2).1 (by rw [eq]), congrArg _⟩

theorem splitUnder_eq (some : toneWord d 0 0 α ≠ 0 ∧ toneWord d 0 0 β ≠ 0) :
    (splitUnder d α β : ℝ)⁻¹ = lineWeight α * lineWeight β / if α = β then 2 else 1 := by
  push_cast [splitUnder, ← h.tone_factorial_eq hd.hasTones some.1,
    ← h.tone_factorial_eq hd.hasTones some.2]
  --> ⊢ ((if α = β then 2 else 1) * (↑(tone_factorial (span_start 3 d + toneWord d 0 0 α % 4194304)) * ↑(tone_factorial (span_start 3 d + toneWord d 0 0 β % 4194304))))⁻¹ = (↑(tone_factorial (span_start 3 d + toneWord d 0 0 α % 4194304)))⁻¹ * (↑(tone_factorial (span_start 3 d + toneWord d 0 0 β % 4194304)))⁻¹ / if α = β then 2 else 1
  ring

/-- **The sum over the splits.** If we need a line, then their staves must pass the floor. -/
theorem tallies_deals {T : Multiset ℕ × Multiset ℕ → ℕ}
    (sorted : (chord t w n axes).Pairwise (· ≥ ·))
    (small : bound ≤ if need = 0 then 0 else 0x40000000000000 * (floor + 1) - 1)
    (symm : ∀ α β, g α β = g β α) (found : ∀ {α β}, g α β ≠ 0 → toneWord d 0 0 α ≠ 0)
    (each : ∀ α β, toneWord d 0 0 α ≠ 0 ∧ toneWord d 0 0 β ≠ 0 → 0 < splitUnder d α β →
      Tallies base ratio (T (α, β)) (2 ^ 62 / (under * splitUnder d α β : ℕ) *
        admitted floor after need top fun ρ => g (α + ρ) (β + ρ))) :
    Tallies base ratio ((chordDeals d bound t w n axes).map T).sum
      (2 ^ 61 / under * duetSum floor after need top g (chord t w n axes)) := by
  have staves := h.areStaves hd.hasTones
  --> staves : AreStaves (2 * stave_first d) (toneWord d 0 0)
  rw [duetSum, ← sum_deals (last := 2 * t + 2) (g := fun α β => lineWeight α * lineWeight β *
    admitted floor after need top fun ρ => g (α + ρ) (β + ρ)) sorted
      (fun mem => by have := le_of_mem_chord mem; /-> mem : 2 * t + 2 ∈ chord t w n axes;  this : (2 * t + 2) / 2 ≤ t - 1  ⊢ False -/ omega)
      (by simp [symm, mul_comm]) ?large, ← chordDeals.eq_1 d bound]

  case large =>
    --> ⊢ ∀ (α a β : Multiset ℕ), (lineWeight (α + a) * lineWeight β * admitted floor after need top fun ρ => g (α + a + ρ) (β + ρ)) ≠ 0 → bound < toneWord d 0 0 α
    refine fun α a β ne => small.trans_lt ?_
    --> α a β : Multiset ℕ
    --> ne : (lineWeight (α + a) * lineWeight β * admitted floor after need top fun ρ => g (α + a + ρ) (β + ρ)) ≠ 0
    --> ⊢ (if need = 0 then 0 else 18014398509481984 * (floor + 1) - 1) < toneWord d 0 0 α
    obtain ⟨ρ, ⟨-, many, -⟩, ne⟩ := exists_admitted (right_ne_zero_of_mul ne)
    --> ρ : Multiset ℕ;  ne : g (α + a + ρ) (β + ρ) ≠ 0
    --> many : need ≤ Multiset.countP (fun x => floor ≤ x) (slots ρ)
    split_ifs
    --> h✝ : need = 0  ⊢ 0 < toneWord d 0 0 α
    · exact (staves.divisor (found ne) (by simp [add_assoc])).bot_lt
    --> h✝ : ¬need = 0  ⊢ 18014398509481984 * (floor + 1) - 1 < toneWord d 0 0 α
    obtain ⟨v, mem, high⟩ : ∃ v ∈ ρ, floor ≤ v / 2 := by
      simpa using Multiset.countP_pos.1 (many.trans_lt' (by omega))
    obtain ⟨ρ, rfl⟩ := Multiset.exists_cons_of_mem mem
    --> ne : g (α + a + v ::ₘ ρ) (β + v ::ₘ ρ) ≠ 0
    --> many : need ≤ Multiset.countP (fun x => floor ≤ x) (slots (v ::ₘ ρ));  mem : v ∈ v ::ₘ ρ
    have := staves.lt_length (μ := α) (v := v) (found ne) (by simp [add_assoc])
    --> this : v / 2 < toneWord d 0 0 α / 18014398509481984
    omega
  --> ⊢ Tallies base ratio … (2 ^ 61 / ↑under * (List.map (fun s => (if s.1 = s.2 then 1 else 2) * (lineWeight s.1 * lineWeight s.2 * admitted floor after need top fun ρ => g (s.1 + ρ) (s.2 + ρ))) (chordDeals d bound t w n axes)).sum)
  simp only [← Fin.sum_univ_fun_getElem, mul_sum]
  refine .sum fun i _ => ?_
  --> i : Fin (chordDeals d bound t w n axes).length;  x✝ : i ∈ univ
  --> ⊢ Tallies base ratio (T (chordDeals d bound t w n axes)[↑i]) (2 ^ 61 / ↑under * ((if (chordDeals d bound t w n axes)[↑i].1 = (chordDeals d bound t w n axes)[↑i].2 then 1 else 2) * (lineWeight (chordDeals d bound t w n axes)[↑i].1 * lineWeight (chordDeals d bound t w n axes)[↑i].2 * admitted floor after need top fun ρ => g ((chordDeals d bound t w n axes)[↑i].1 + ρ) ((chordDeals d bound t w n axes)[↑i].2 + ρ))))
  have some := of_mem_deals (List.getElem_mem i.2) (and_self_iff.2 (h.root_eq hd).2)
  --> some : toneWord d 0 0 (chordDeals d bound t w n axes)[↑i].1 ≠ 0 ∧ toneWord d 0 0 (chordDeals d bound t w n axes)[↑i].2 ≠ 0
  have weight := h.splitUnder_eq hd some
  --> weight : (↑(splitUnder d (chordDeals d bound t w n axes)[↑i].1 (chordDeals d bound t w n axes)[↑i].2))⁻¹ = lineWeight (chordDeals d bound t w n axes)[↑i].1 * lineWeight (chordDeals d bound t w n axes)[↑i].2 / if (chordDeals d bound t w n axes)[↑i].1 = (chordDeals d bound t w n axes)[↑i].2 then 2 else 1
  refine (each _ _ some <| Nat.cast_pos.1 <| inv_pos.1 <| weight.trans_gt <|
    div_pos (mul_pos (lineWeight_pos _) (lineWeight_pos _)) (by positivity)).congr ?_
  --> ⊢ (2 ^ 62 / ↑(under * splitUnder d … …) * …) = 2 ^ 61 / ↑under * ((if (chordDeals d bound t w n axes)[↑i].1 = (chordDeals d bound t w n axes)[↑i].2 then 1 else 2) * (lineWeight (chordDeals d bound t w n axes)[↑i].1 * lineWeight (chordDeals d bound t w n axes)[↑i].2 * admitted floor after need top fun ρ => g ((chordDeals d bound t w n axes)[↑i].1 + ρ) ((chordDeals d bound t w n axes)[↑i].2 + ρ)))
  rw [Nat.cast_mul, ← div_div, div_eq_mul_inv (_ / _), weight]
  split_ifs <;> ring

/-- The certificate's recursion visits the splits in `deals`. -/
theorem duet_splits_eq {T gain last} (some : toneWord d 0 0 α ≠ 0 ∧ toneWord d 0 0 β ≠ 0) :
    letI X := toneWord d 0 0
    letI H := 2 * stave_first d
    letI pair := duet_pair base ratio S B H floor after need top T gain
    (if n = 0 then pair (X α) (X β) else duet_splits base ratio S B H floor after need top T gain
      bound t w axes last (X α) (X β) (n - 1)) =
      ((deals X bound (chord t w n axes) last α β).map fun s => pair (X s.1) (X s.2)).sum := by
  induction n generalizing t w axes last α β with
  --> ⊢ (if 0 = 0 then … else duet_splits base ratio S B (2 * stave_first d) floor after need top T gain bound t w axes last (toneWord d 0 0 α) (toneWord d 0 0 β) (0 - 1)) = (List.map … (deals (toneWord d 0 0) bound (chord t w 0 axes) last α β)).sum
  | zero => rfl
  | succ n ih =>
    --> ⊢ (if n + 1 = 0 then … else duet_splits base ratio S B (2 * stave_first d) floor after need top T gain bound t w axes last (toneWord d 0 0 α) (toneWord d 0 0 β) (n + 1 - 1)) = (List.map … (deals (toneWord d 0 0) bound (chord t w (n + 1) axes) last α β)).sum
    rw [ite_eq_right n.succ_ne_zero, duet_splits, chord_succ, deals, List.map_append,
      List.sum_append]
    simp only [(h.areStaves hd.hasTones).step, h.toneWord_inj hd some, Nat.add_sub_cancel]
    congr 1
    all_goals
      symm
      split
      · exact (ite_eq_left (by grind only)).symm
      obtain ⟨free, large⟩ := not_or.1 ‹_›
      simp only [free, large, ite_false]
      exact (ih (by omega)).symm

/-- **The certificate tallies the duets of a voice.** -/
theorem tallies_total {voice gain} (sorted : (chord t w n axes).Pairwise (· ≥ ·))
    (sings : Sings base (span_start 4 voice) (span_start 5 voice)
      (2 * stave_first d) (toneWord d 0 0) p)
    (can : CanTally base (tally_ratio base) gain) :
    Tallies base (tally_ratio base) (duet_total base gain voice d floor after need top t w n axes)
      (2 ^ 61 / gain * duetSum floor after need top (p · * p ·) (chord t w n axes)) := by
  simp only [duet_total, (h.root_eq hd).1, h.duet_splits_eq hd (and_self_iff.2 (h.root_eq hd).2)]
  --> ⊢ Tallies base (tally_ratio base) (List.map (fun s => duet_pair base (tally_ratio base) (span_start 4 voice) (span_start 5 voice) (2 * stave_first d) floor after need top (span_start 3 d) gain (toneWord d 0 0 s.1) (toneWord d 0 0 s.2)) (deals (toneWord d 0 0) (if need = 0 then 0 else 18014398509481984 * (floor + 1) - 1) (chord t w n axes) (2 * t + 2) 0 0)).sum …
  refine h.tallies_deals hd sorted le_rfl (fun _ _ => mul_comm ..)
    (sings.found ∘ left_ne_zero_of_mul) fun α β some pos => ?_
  --> α β : Multiset ℕ;  some : toneWord d 0 0 α ≠ 0 ∧ toneWord d 0 0 β ≠ 0;  pos : 0 < splitUnder d α β
  --> ⊢ Tallies base (tally_ratio base) (duet_pair base (tally_ratio base) (span_start 4 voice) (span_start 5 voice) (2 * stave_first d) floor after need top (span_start 3 d) gain (toneWord d 0 0 (α, β).1) (toneWord d 0 0 (α, β).2)) (2 ^ 62 / ↑(gain * splitUnder d α β) * admitted floor after need top fun ρ => p (α + ρ) * p (β + ρ))
  unfold duet_pair
  extract_lets x y under
  --> x y under : ℕ  ⊢ (long)
  rw [show under = gain * splitUnder d α β by
    simp only [under, x, y, splitUnder, h.toneWord_inj hd some]; /-> ⊢ (if α = β then 2 * gain else gain) * (tone_factorial (span_start 3 d + toneWord d 0 0 α % 4194304) * tone_factorial (span_start 3 d + toneWord d 0 0 β % 4194304)) = gain * ((if α = β then 2 else 1) * (tone_factorial (span_start 3 d + toneWord d 0 0 α % 4194304) * tone_factorial (span_start 3 d + toneWord d 0 0 β % 4194304))) -/ split_ifs <;> ring]
  exact sings.tallies_admitted sings (can.mul pos) some (by grind only)

end ToneFacts

theorem VoiceFacts.duet_unit_pos (h : VoiceFacts) {voice gain} (hv : voice < voice_count)
    (pos : 0 < gain) : 0 < duet_unit voice gain n := by
  unfold duet_unit
  --> ⊢ 0 < ↑gain * voice_unit voice ^ 2 / 2 ^ (61 + n)
  positivity [(h.voices _ hv).1]

end Jellium.Flow

end Flow.DuetFacts

section Flow.Grade

/-! # The diagrams of one chord

The chance that a diagram chooses one of its duets depends on both, but only through their *grades*.
So the sum over all the diagrams is a short sum of products of two duets.

| a duet has the grade | if, compared with the chord's rarest variable, |
|----------------------|------------------------------------------------|
| 0                    | all its lines are commoner                     |
| 1                    | one of them is rarer                           |
| `r + 1`              | none is rarer, but `r ≥ 1` are just as rare    |
-/

open Numerics Finset MvPolynomial

namespace Jellium.Flow

variable {i j n r s grade : ℕ}

/-- The grade of a duet, if its chord and its lines have the ranks `M` and `R`. -/
def gradeOf (M R : Multiset ℕ) : ℕ :=
  if M.sup < R.sup then 1 else if R.count M.sup = 0 then 0 else R.count M.sup + 1

theorem grade_chance_nonneg : 0 ≤ grade_chance n r s := by unfold grade_chance; /-> ⊢ 0 ≤ if r = 1 then if s = 1 then 1 / 2 else 1 else if r = 0 ∨ s = 1 then 0 else ↑(r - 1) / ↑(r - 1 + (s - 1) + n) -/ positivity

/-- A pairing is chosen if either of its duets is. -/
theorem rareShare_eq (M R S : Multiset ℕ) : rareShare (M + R + R + (M + S + S)) M =
    grade_chance (M.count M.sup) (gradeOf M R) (gradeOf M S) +
      grade_chance (M.count M.sup) (gradeOf M S) (gradeOf M R) := by
  set E := M + R + R + (M + S + S)
  --> ⊢ rareShare E M = …
  have top : E.sup = max M.sup (max R.sup S.sup) := by simp only [E, Multiset.sup_add]; /-> ⊢ max (max (max M.sup R.sup) R.sup) (max (max M.sup S.sup) S.sup) = max M.sup (max R.sup S.sup) -/ omega
  by_cases rare : M.sup < E.sup
  --> rare : M.sup < E.sup
  · have out : E.sup ∉ M := fun mem => rare.not_ge (Multiset.le_sup mem)
    have mem : E.sup ∈ E := multiset_sup_mem fun zero => by simp [zero] at rare
    obtain one | one : gradeOf M R = 1 ∨ gradeOf M S = 1 :=
      Or.imp (ite_eq_left ·) (ite_eq_left ·) (by omega)
    all_goals simp [rareShare, grade_chance, out, mem, one]; split_ifs <;> norm_num
  --> rare : ¬M.sup < E.sup
  have chance {R S : Multiset ℕ} (le : max R.sup S.sup ≤ M.sup) :
      grade_chance (M.count M.sup) (gradeOf M R) (gradeOf M S) =
        R.count M.sup / (R.count M.sup + S.count M.sup + M.count M.sup) := by
    rw [gradeOf, gradeOf, ite_eq_right (by omega), ite_eq_right (c := _ < _) (by omega)]
    --> ⊢ grade_chance (Multiset.count M.sup M) (if Multiset.count M.sup R = 0 then 0 else Multiset.count M.sup R + 1) (if Multiset.count M.sup S = 0 then 0 else Multiset.count M.sup S + 1) = …
    split_ifs with left right right <;> simp [grade_chance, left, right]
  rw [chance (by omega), chance (by omega), rareShare, show E.sup = M.sup by omega,
    add_comm (S.count _ : ℝ), ← add_div, ← mul_div_mul_left (_ + _) _ two_ne_zero]
  --> ⊢ (↑(Multiset.count M.sup E) - 2 * ↑(Multiset.count M.sup M)) / ↑(Multiset.count M.sup E) = 2 * (↑(Multiset.count M.sup R) + ↑(Multiset.count M.sup S)) / (2 * (↑(Multiset.count M.sup R) + ↑(Multiset.count M.sup S) + ↑(Multiset.count M.sup M)))
  congr 1 <;> push_cast [E, Multiset.count_add] <;> ring

/-- The factors of `Y 0 ^ i * Y 1 ^ j`, followed by ones. -/
def factors {M : Type*} [One M] (Y : ℕ → M) (i j n : ℕ) : M :=
  if n < i then Y 0 else if n < i + j then Y 1 else 1

theorem prod_factors {M : Type*} [CommMonoid M] (Y : ℕ → M) (le : i + j ≤ n) :
    ∏ m ∈ range n, factors Y i j m = Y 0 ^ i * Y 1 ^ j := by
  obtain ⟨n, rfl⟩ := exists_add_of_le le
  --> le : i + j ≤ i + j + n  ⊢ ∏ m ∈ range (i + j + n), factors Y i j m = Y 0 ^ i * Y 1 ^ j
  rw [prod_range_add, prod_range_add]
  --> ⊢ ((∏ x ∈ range i, factors Y i j x) * ∏ x ∈ range j, factors Y i j (i + x)) * ∏ x ∈ range n, factors Y i j (i + j + x) = Y 0 ^ i * Y 1 ^ j
  simp [prod_range, factors, add_assoc]

variable {σ : Type} [DecidableEq σ] (rank : σ → ℕ) (S : Finset (Multiset σ)) (μ : Multiset σ)

/-- The vertices of such a product, if it has at most two factors. -/
noncomputable def jetsOf (Y : ℕ → MvPolynomial σ ℝ) (i j : ℕ) :=
  jets (factors Y i j 0) (factors Y i j 1)

/-- The diagrams of one grade. -/
noncomputable def duet (grade : ℕ) (g : Multiset σ → Multiset σ → ℝ) : ℝ :=
  ∑ d ∈ splits μ ×ˢ S with gradeOf (μ.map rank) (d.2.map rank) = grade, diagram g d

/-- If their vertices are in `S`, then they have only the first `n` grades. -/
def FewGrades (n : ℕ) : Prop :=
  ∀ α β ρ, α + β = μ → α + ρ ∈ S → β + ρ ∈ S → gradeOf (μ.map rank) (ρ.map rank) < n

/-- The diagrams that choose the first of two duets, given the products of their grades. -/
noncomputable def chosenSum (ties n : ℕ) (product : ℕ → ℕ → ℝ) : ℝ :=
  ∑ r ∈ range (n - 1), ∑ s ∈ range n, grade_chance ties (r + 1) s * product (r + 1) s

/-- How many of a chord's variables are the rarest. -/
abbrev rarest : ℕ := (μ.map rank).count (μ.map rank).sup

variable {rank S μ} {p q p' q' : MvPolynomial σ ℝ}

theorem sum_chosenSum {ι : Type*} (I : Finset ι) (c : ι → ℝ) (product : ι → ℕ → ℕ → ℝ) :
    ∑ a ∈ I, c a * chosenSum i n (product a) = chosenSum i n (∑ a ∈ I, c a * product a · ·) := by
  simp only [chosenSum, mul_sum, sum_comm (s := I), mul_left_comm (c _)]

theorem chosenSum_mono {f g : ℕ → ℕ → ℝ} (le : ∀ r s, f r s ≤ g r s) :
    chosenSum i n f ≤ chosenSum i n g := by
  unfold chosenSum
  --> ⊢ ∑ r ∈ range (n - 1), ∑ s ∈ range n, grade_chance i (r + 1) s * f (r + 1) s ≤ ∑ r ∈ range (n - 1), ∑ s ∈ range n, grade_chance i (r + 1) s * g (r + 1) s
  gcongr
  --> r : ℕ;  a✝¹ : r ∈ range (n - 1);  s : ℕ;  a✝ : s ∈ range n  ⊢ 0 ≤ grade_chance i (r + 1) s
  exacts [grade_chance_nonneg, le ..]

theorem duet_mul (c : ℝ) (g) : duet rank S μ grade (c * g · ·) = c * duet rank S μ grade g := by
  simp only [duet, diagram, mul_sum, mul_left_comm c]

/-- A duet is Leibniz's sum, restricted to the lines of its grade. -/
theorem duet_eq (g) : duet rank S μ grade g = lineWeight μ * leibniz (fun α β =>
    ∑[{ρ ∈ S | gradeOf (μ.map rank) (ρ.map rank) = grade}] ρ, g (α + ρ) (β + ρ)) μ := by
  simp [lineWeight_mul_leibniz, duet, diagram, lineSum, sum_filter, sum_product, mul_sum, mul_assoc]

/-- A duet with only one factor has no lines. -/
theorem duet_one (root : 0 ∈ S) :
    duet rank S μ grade (jets p 1) = if grade = 0 then lineWeight μ * jet μ p else 0 := by
  have one (d) : diagram (jets p 1) d =
      if d.1.2 = 0 ∧ d.2 = 0 then lineWeight d.1.1 * jet d.1.1 p else 0 := by
    rw [diagram, jets, ← C_1, jet_C]
    --> ⊢ lineWeight d.1.1 * lineWeight d.1.2 * lineWeight d.2 * ((jet (d.1.1 + d.2)) p * if d.1.2 + d.2 = 0 then 1 else 0) = …
    simp +contextual
  rw [duet, sum_filter, sum_eq_single_of_mem ((μ, 0), 0) (by simpa) (by simp [one]; /-> ⊢ ∀ (a b b_1 : Multiset σ), a + b = μ → b_1 ∈ S → (a = μ → b = 0 → ¬b_1 = 0) → gradeOf (Multiset.map rank μ) (Multiset.map rank b_1) = grade → b = 0 → b_1 = 0 → lineWeight a = 0 ∨ (jet a) p = 0 -/ grind)]
  --> ⊢ (if gradeOf (Multiset.map rank μ) (Multiset.map rank ((μ, 0), 0).2) = grade then diagram (jets p 1) ((μ, 0), 0) else 0) = …
  simp [one, gradeOf, eq_comm]

/-- Polarisation. -/
theorem duet_mixed (p q) : letI D (p q) := duet rank S μ grade (jets p q)
    D p q = (D (p + q) (p + q) - D p p - D q q) / 2 := by
  have swap : duet rank S μ grade (jets p q) = duet rank S μ grade (jets q p) :=
    sum_equiv ((Equiv.prodComm ..).prodCongr (.refl _)) (by simp [add_comm])
      (by simp [diagram, jets, mul_comm])
  simp only [eq_div_iff (two_ne_zero' ℝ), mul_two]
  --> ⊢ duet rank S μ grade (jets p q) + duet rank S μ grade (jets p q) = duet rank S μ grade (jets (p + q) (p + q)) - duet rank S μ grade (jets p p) - duet rank S μ grade (jets q q)
  nth_rw 2 [swap]
  --> ⊢ duet rank S μ grade (jets p q) + duet rank S μ grade (jets q p) = …
  simp only [duet, ← sum_sub_distrib, ← sum_add_distrib, diagram, jets, map_add]
  exact sum_congr rfl fun _ _ => by ring

/-- The sum for one pairing, in terms of its two duets. -/
theorem FewGrades.pairedSum_eq (few : FewGrades rank S μ n) (hp : Within S p) (hq : Within S q)
    (hp' : Within S p') (hq' : Within S q') :
    letI chosen (g g') := chosenSum (rarest rank μ) n (duet rank S μ · g * duet rank S μ · g')
    pairedSum rank S μ p q p' q' =
      chosen (jets p q) (jets p' q') + chosen (jets p' q') (jets p q) := by
  have grades {p q} (hp : Within S p) (hq : Within S q) (f : ℕ → ℝ) :
      ∑ d ∈ splits μ ×ˢ S, f (gradeOf (μ.map rank) (d.2.map rank)) * diagram (jets p q) d =
        ∑ r ∈ range n, f r * duet rank S μ r (jets p q) := by
    simp only [duet, sum_filter, mul_sum, sum_comm (s := range n), mul_ite_zero, sum_ite_eq]
    --> ⊢ … = ∑ x ∈ splits μ ×ˢ S, if gradeOf (Multiset.map rank μ) (Multiset.map rank x.2) ∈ range n then f (gradeOf (Multiset.map rank μ) (Multiset.map rank x.2)) * diagram (jets p q) x else 0
    refine sum_congr rfl fun d mem => .symm <| ite_eq_left_iff.2 <| not_imp_comm.1 fun ne => ?_
    --> d : (Multiset σ × Multiset σ) × Multiset σ;  mem : d ∈ splits μ ×ˢ S
    --> ne : ¬0 = f (gradeOf (Multiset.map rank μ) (Multiset.map rank d.2)) * diagram (jets p q) d
    --> ⊢ gradeOf (Multiset.map rank μ) (Multiset.map rank d.2) ∈ range n
    obtain ⟨left, right⟩ :=
      mul_ne_zero_iff.1 (right_ne_zero_of_mul (right_ne_zero_of_mul (Ne.symm ne)))
    --> left : (jet (d.1.1 + d.2)) p ≠ 0;  right : (jet (d.1.2 + d.2)) q ≠ 0
    exact mem_range.2 (few _ _ _ (mem_splits.1 (mem_product.1 mem).1)
      (hp _ (derivs_ne_zero_of_jet left)) (hq _ (derivs_ne_zero_of_jet right)))
  have all (ties f) :
      chosenSum ties n f = ∑ r ∈ range n, ∑ s ∈ range n, grade_chance ties r s * f r s := by
    cases n <;> simp [chosenSum, sum_range_succ' (fun r => ∑ s ∈ _, _), grade_chance.eq_1 _ 0]
  let chance (r s) := grade_chance (rarest rank μ) r s + grade_chance (rarest rank μ) s r
  trans ∑ r ∈ range n,
    (∑ s ∈ range n, chance r s * duet rank S μ s (jets p' q')) * duet rank S μ r (jets p q)
  --> ⊢ pairedSum rank S μ p q p' q' = ∑ r ∈ range n, (∑ s ∈ range n, chance r s * duet rank S μ s (jets p' q')) * duet rank S μ r (jets p q)
  · simp only [← grades hp hq, ← grades hp' hq', pairedSum, Multiset.map_add, rareShare_eq, chance]
  --> ⊢ ∑ r ∈ range n, (∑ s ∈ range n, chance r s * duet rank S μ s (jets p' q')) * duet rank S μ r (jets p q) = …
  simp only [all, chance, add_mul, sum_mul, sum_add_distrib]
  nth_rw 2 [sum_comm]
  congr! 3 <;> ring

/-- **The six ways** to choose the first duet. -/
theorem FewGrades.chordSum_factors (few : FewGrades rank S μ n) {Y : ℕ → MvPolynomial σ ℝ}
    (within : ∀ k, Within S (factors Y i j k)) (root : 0 ∈ S) (le : i + j ≤ 4) :
    chordSum rank S μ (factors Y i j) = ∑ a ∈ range 3, i.choose (2 - a) * j.choose a *
      chosenSum (rarest rank μ) n fun r s => duet rank S μ r (jetsOf Y (2 - a) a) *
        duet rank S μ s (jetsOf Y (i - (2 - a)) (j - a)) := by
  have bare (ties p) (f : ℕ → ℝ) : chosenSum ties n (duet rank S μ · (jets p 1) * f ·) = 0 := by
    simp [chosenSum, duet_one root]
  obtain ⟨hi, hj⟩ : i ≤ 4 ∧ j ≤ 4 - i := by omega
  simp only [chordSum, few.pairedSum_eq, within, sum_range_succ, jetsOf]
  interval_cases i <;> interval_cases j <;> simp [factors, bare, Nat.choose] <;> ring

/-- **A majorant** bounds the product of two duets over a whole block, if each slot has one rank. -/
theorem Slots.sum_duet_le (B : Slots σ) (ranks : ∀ v, rank (B.slot v) = rank v)
    {T : Finset (Multiset σ)} (coarse : ∀ ρ ∈ S, ρ.map B.slot ∈ T) (hp : Within S p)
    {P : Multiset σ → ℝ} (major : ∀ m, √(B.tensorSum m (jet · p ^ 2)) ≤ P m) (m : Multiset σ) :
    ∑ μ ∈ B.block m, duet rank S μ r (jets p p) * duet rank S μ s (jets p p) / lineWeight μ ≤
      duet rank T m r (P · * P ·) * duet rank T m s (P · * P ·) / lineWeight m := by
  have same (μ : Multiset σ) : (μ.map B.slot).map rank = μ.map rank := by simp [ranks]
  let D (r μ) := duet rank S μ r (jets p p) / lineWeight μ
  -- The majorant bounds the norm of one duet over the block. Then we use Cauchy–Schwarz.
  have one (r) : √(B.tensorSum m (D r · ^ 2)) ≤ duet rank T m r (P · * P ·) / lineWeight m := by
    have lines := B.lines_le (K := {()}) (p := fun μ _ => jet μ p) (q := fun μ _ => jet μ p)
      (P := P) (Q := P) (by simpa) (by simpa) {ρ ∈ T | gradeOf (m.map rank) (ρ.map rank) = r}
    --> lines : ∀ (a b : Multiset σ), √(B.tensorSum a fun α => B.tensorSum b fun β => (∑[{ρ ∈ T | gradeOf (Multiset.map rank m) (Multiset.map rank ρ) = r}.biUnion B.block] (ρ : Multiset σ), ∑ k ∈ {()}, (jet (α + ρ)) p * (jet (β + ρ)) p) ^ 2) ≤ ∑[{ρ ∈ T | gradeOf (Multiset.map rank m) (Multiset.map rank ρ) = r}] (r : Multiset σ), P (a + r) * P (b + r)
    simp only [sum_singleton] at lines
    --> lines : ∀ (a b : Multiset σ), √(B.tensorSum a fun α => B.tensorSum b fun β => (∑[…] (ρ : Multiset σ), (jet (α + ρ)) p * (jet (β + ρ)) p) ^ 2) ≤ …
    simp only [D, duet_eq, mul_div_cancel_left₀ _ (lineWeight_pos _).ne']
    --> ⊢ √(B.tensorSum m fun x => leibniz (fun α β => ∑[{ρ ∈ S | gradeOf (Multiset.map rank x) (Multiset.map rank ρ) = r}] (ρ : Multiset σ), jets p p (α + ρ) (β + ρ)) x ^ 2) ≤ leibniz (fun α β => ∑[{ρ ∈ T | gradeOf (Multiset.map rank m) (Multiset.map rank ρ) = r}] (ρ : Multiset σ), P (α + ρ) * P (β + ρ)) m
    refine le_of_eq_of_le (congrArg _ <| B.tensorSum_congr fun μ eq => congrArg (· ^ 2) <|
      leibniz_congr fun α β _ => ?_) (B.leibniz_le lines)
    --> μ : Multiset σ;  eq : Multiset.map B.slot μ = m;  α β : Multiset σ;  x✝ : α + β = μ
    --> ⊢ ∑[{ρ ∈ S | gradeOf (Multiset.map rank μ) (Multiset.map rank ρ) = r}] (ρ : Multiset σ), jets p p (α + ρ) (β + ρ) = ∑[….biUnion B.block] (ρ : Multiset σ), (jet (α + ρ)) p * (jet (β + ρ)) p
    subst eq
    --> lines : ∀ (a b : Multiset σ), √(B.tensorSum a fun α => B.tensorSum b fun β => (∑[{ρ ∈ T | gradeOf (Multiset.map rank (Multiset.map B.slot μ)) (Multiset.map rank ρ) = r}.biUnion B.block] (ρ : Multiset σ), (jet (α + ρ)) p * (jet (β + ρ)) p) ^ 2) ≤ ∑[{ρ ∈ T | gradeOf (Multiset.map rank (Multiset.map B.slot μ)) (Multiset.map rank ρ) = r}] (r : Multiset σ), P (a + r) * P (b + r)
    --> ⊢ … = (fun α x => ∑[{ρ ∈ T | gradeOf (Multiset.map rank (Multiset.map B.slot μ)) (Multiset.map rank ρ) = r}.biUnion B.block] (ρ : Multiset σ), (jet (α + ρ)) p * (jet (x + ρ)) p) α β
    refine sum_subset (by simp +contextual [subset_iff, coarse, ranks]) fun ρ mem out => ?_
    --> ρ : Multiset σ
    --> mem : ρ ∈ {ρ ∈ T | gradeOf (Multiset.map rank (Multiset.map B.slot μ)) (Multiset.map rank ρ) = r}.biUnion B.block
    --> out : ρ ∉ {ρ ∈ S | gradeOf (Multiset.map rank μ) (Multiset.map rank ρ) = r}
    --> ⊢ lineWeight ρ * (fun ρ => jets p p (α + ρ) (β + ρ)) ρ = 0
    simp [← jet_derivs ρ, add_comm α, jet_apply, not_imp_comm.1 (hp ρ) (by simp_all)]
  have := (le_abs_self _).trans (Real.abs_le_sqrt ((B.isWeighted m).sq_le (D r) (D s)))
  --> this : (B.tensorSum m fun i => D r i * D s i) ≤ √((B.tensorSum m fun x => D r x ^ 2) * B.tensorSum m fun x => D s x ^ 2)
  rw [Real.sqrt_mul ((B.isWeighted m).nonneg _)] at this
  --> this : … ≤ √(B.tensorSum m fun x => D r x ^ 2) * √(B.tensorSum m fun x => D s x ^ 2)
  convert (div_le_iff₀ (lineWeight_pos m)).1 (this.trans (mul_le_mul_of_nonneg (one r) (one s)
    (Real.sqrt_nonneg _) ((Real.sqrt_nonneg _).trans (one s)))) using 1
  --> ⊢ … = ∑[B.block m] (i : Multiset σ), D r i * D s i
  exacts [sum_congr rfl fun _ _ => by simp only [D]; field, by field]

end Jellium.Flow

end Flow.Grade

section Flow.MotifFacts

/-! # Motifs

The chords with the same slots share their rank, their weight under a fold, and the grades that
their duets can have. We need them only if some duet has a line that is at least as rare as they
are. The certificate finds all such motifs by growing them from their rarest slots. -/

open Numerics Finset MvPolynomial

namespace Jellium.Flow

variable {M : Type*} [AddCommMonoid M] {d e k n p t v w ties axes grade need top : ℕ}
  {α β μ ρ r : Multiset ℕ}

/-! ## The chords of a motif -/

/-- How many chords of length `n + 1` start with axis zero. -/
noncomputable def zeroChords (ties n : ℕ) : ℕ :=
  mask_block ties (n + 1) / (mask_copies 0 ties 0 + 2)

theorem zeroChords_spec (lt : ties < 2 ^ n) :
    mask_block ties (n + 1) = zeroChords ties n + mask_block (ties / 2) n ∧
      zeroChords ties n =
        if ties % 2 = 0 then mask_block (ties / 2) n else zeroChords (ties / 2) (n - 1) := by
  simp only [zeroChords, mask_block.eq_def _ (_ + 1), mask_copies.eq_def 0 ties]
  by_cases free : ties % 2 = 0
  --> free : ties % 2 = 0  ⊢ (long)
  · simp [free, ← two_mul]
  --> free : ¬ties % 2 = 0  ⊢ (long)
  obtain _ | n := n
  --> lt : ties < 2 ^ 0  ⊢ (long)
  · omega
  --> lt : ties < 2 ^ (n + 1)  ⊢ (long)
  simp [free, mask_block.eq_def _ (_ + 1), Nat.div_div_eq_div_mul, ← pow_succ']
  --> ⊢ (mask_copies 0 (ties / 2) 0 + 1 + 2) * mask_block (ties / 2 ^ (mask_copies 0 (ties / 2) 0 + 1 + 1)) (n - mask_copies 0 (ties / 2) 0) = mask_block (ties / 2 ^ (mask_copies 0 (ties / 2) 0 + 1 + 1)) (n - mask_copies 0 (ties / 2) 0) + (mask_copies 0 (ties / 2) 0 + 2) * mask_block (ties / 2 ^ (mask_copies 0 (ties / 2) 0 + 1 + 1)) (n - mask_copies 0 (ties / 2) 0)
  ring

theorem chord_axes_succ (lt : ties < 2 ^ n) : chord_axes ties (mask_block ties (n + 1)) k (n + 1) =
    letI rest (k) := chord_axes (ties / 2) (mask_block (ties / 2) n) k n
    if k < zeroChords ties n then 2 * rest k else 2 * rest (k - zeroChords ties n) + 1 := by
  rw [chord_axes, ← zeroChords, (zeroChords_spec lt).1]
  --> ⊢ (if n + 1 = 0 then 0 else if k < zeroChords ties n then 2 * chord_axes (ties / 2) (zeroChords ties n + mask_block (ties / 2) n - zeroChords ties n) k (n + 1 - 1) else 2 * chord_axes (ties / 2) (zeroChords ties n + mask_block (ties / 2) n - zeroChords ties n) (k - zeroChords ties n) (n + 1 - 1) + 1) = …
  simp

/-- Those continue with just the first few chords of the tail. -/
theorem range_zeroChords (lt : ties < 2 ^ n) : k < zeroChords ties n ↔ k < mask_block (ties / 2) n ∧
    mask_copies 1 ties (2 * chord_axes (ties / 2) (mask_block (ties / 2) n) k n) = 0 := by
  induction n generalizing ties with rw [(zeroChords_spec lt).2, mask_copies]
  --> lt : ties < 2 ^ 0
  --> ⊢ (k < if ties % 2 = 0 then mask_block (ties / 2) 0 else zeroChords (ties / 2) (0 - 1)) ↔ k < mask_block (ties / 2) 0 ∧ (if ties % 2 = 0 then 0 else mask_copies 1 (ties / 2) (2 * chord_axes (ties / 2) (mask_block (ties / 2) 0) k 0 / 2) + if 2 * chord_axes (ties / 2) (mask_block (ties / 2) 0) k 0 / 2 % 2 = 1 then 1 else 0) = 0
  | zero => simp [show ties = 0 by omega]
  | succ n ih =>
    --> ih : ∀ {ties : ℕ}, ties < 2 ^ n → (k < zeroChords ties n ↔ k < mask_block (ties / 2) n ∧ mask_copies 1 ties (2 * chord_axes (ties / 2) (mask_block (ties / 2) n) k n) = 0)
    --> lt : ties < 2 ^ (n + 1)
    --> ⊢ (k < if ties % 2 = 0 then mask_block (ties / 2) (n + 1) else zeroChords (ties / 2) (n + 1 - 1)) ↔ k < mask_block (ties / 2) (n + 1) ∧ (if ties % 2 = 0 then 0 else mask_copies 1 (ties / 2) (2 * chord_axes (ties / 2) (mask_block (ties / 2) (n + 1)) k (n + 1) / 2) + if 2 * chord_axes (ties / 2) (mask_block (ties / 2) (n + 1)) k (n + 1) / 2 % 2 = 1 then 1 else 0) = 0
    replace lt : ties / 2 < 2 ^ n := by omega
    rw [chord_axes_succ lt, (zeroChords_spec lt).1]
    grind only [ih lt]

/-- So the certificate numbers just the masks that count. -/
theorem sum_chord_axes (lt : 2 * ties < 2 ^ n) (f : ℕ → M) :
    ∑ k ∈ range (mask_block ties n), f (chord_axes ties (mask_block ties n) k n) =
      ∑ axes ∈ range (2 ^ n), if mask_factorial ties axes = 0 then 0 else f axes := by
  induction n generalizing ties f with
  --> lt : 2 * ties < 2 ^ 0
  --> ⊢ ∑ k ∈ range (mask_block ties 0), f (chord_axes ties (mask_block ties 0) k 0) = ∑ axes ∈ range (2 ^ 0), …
  | zero => simp [show ties = 0 by omega, mask_block, chord_axes, mask_factorial_zero]
  | succ n ih =>
    --> ih : ∀ {ties : ℕ}, 2 * ties < 2 ^ n → ∀ (f : ℕ → M), ∑ k ∈ range (mask_block ties n), f (chord_axes ties (mask_block ties n) k n) = ∑ axes ∈ range (2 ^ n), if mask_factorial ties axes = 0 then 0 else f axes
    --> lt : 2 * ties < 2 ^ (n + 1)
    --> ⊢ ∑ k ∈ range (mask_block ties (n + 1)), f (chord_axes ties (mask_block ties (n + 1)) k (n + 1)) = ∑ axes ∈ range (2 ^ (n + 1)), …
    replace lt : ties < 2 ^ n := by omega
    convert ih (ties := ties / 2) (by omega)
      fun i => (if mask_copies 1 ties (2 * i) = 0 then f (2 * i) else 0) + f (2 * i + 1) using 1
    --> ⊢ … = ∑ k ∈ range (mask_block (ties / 2) n), ((if mask_copies 1 ties (2 * chord_axes (ties / 2) (mask_block (ties / 2) n) k n) = 0 then f (2 * chord_axes (ties / 2) (mask_block (ties / 2) n) k n) else 0) + f (2 * chord_axes (ties / 2) (mask_block (ties / 2) n) k n + 1))
    · simp only [chord_axes_succ lt]
      --> ⊢ ∑ x ∈ range (mask_block ties (n + 1)), f (if x < zeroChords ties n then 2 * chord_axes (ties / 2) (mask_block (ties / 2) n) x n else 2 * chord_axes (ties / 2) (mask_block (ties / 2) n) (x - zeroChords ties n) n + 1) = …
      rw [(zeroChords_spec lt).1, sum_range_add, sum_add_distrib, ← sum_filter]
      exact congrArg₂ _ (sum_congr (by simp [Finset.ext_iff, range_zeroChords lt])
        (by simp +contextual [range_zeroChords lt])) (by simp)
    --> ⊢ (∑ axes ∈ range (2 ^ (n + 1)), …) = ∑ axes ∈ range (2 ^ n), if mask_factorial (ties / 2) axes = 0 then 0 else (if mask_copies 1 ties (2 * axes) = 0 then f (2 * axes) else 0) + f (2 * axes + 1)
    refine (sum_masks _).trans (sum_congr rfl fun i _ => ?_)
    --> i : ℕ;  x✝ : i ∈ range (2 ^ n)
    --> ⊢ ((if mask_factorial ties (2 * i + 1) = 0 then 0 else f (2 * i + 1)) + if mask_factorial ties (2 * i) = 0 then 0 else f (2 * i)) = if mask_factorial (ties / 2) i = 0 then 0 else (if mask_copies 1 ties (2 * i) = 0 then f (2 * i) else 0) + f (2 * i + 1)
    obtain rfl | ne := eq_or_ne ties 0
    --> lt : 0 < 2 ^ n
    --> ⊢ ((if mask_factorial 0 (2 * i + 1) = 0 then 0 else f (2 * i + 1)) + if mask_factorial 0 (2 * i) = 0 then 0 else f (2 * i)) = if mask_factorial (0 / 2) i = 0 then 0 else (if mask_copies 1 0 (2 * i) = 0 then f (2 * i) else 0) + f (2 * i + 1)
    · simp [mask_factorial_zero, mask_copies, add_comm]
    --> ne : ties ≠ 0
    by_cases zero : mask_factorial (ties / 2) i = 0 <;>
      simp [mask_factorial.eq_def ties, mask_longer, ne, zero, add_comm (f _)]

theorem motif_eq_map : motif t w n = (List.range n).map (motif_slot t w) := by
  fun_induction motif with
  --> ⊢ [] = List.map (motif_slot t✝ w✝) (List.range 0)
  | case1 => rfl
  --> ih : motif (t - w % t) (w / t) n = List.map (motif_slot (t - w % t) (w / t)) (List.range n)
  --> ⊢ (t - 1) :: motif (t - w % t) (w / t) n = List.map (motif_slot t w) (List.range n.succ)
  | case2 t w n ih => simp [ih, List.range_succ_eq_map, motif_slot.eq_def t w]

@[simp] theorem length_motif : (motif t w n).length = n := by simp [motif_eq_map]

theorem motif_ties_eq :
    motif_ties t w n = tiesOf (motifPattern t w n) ∧ 2 * motif_ties t w n < 2 ^ n := by
  fun_induction motif_ties with
  --> lt : n < 2  ⊢ 0 = tiesOf (motifPattern t w n) ∧ 2 * 0 < 2 ^ n
  | case1 t w n lt => interval_cases n <;> simp [motifPattern, motif, tiesOf]
  | case2 t w n le ih =>
    --> le : ¬n < 2
    --> ih : motif_ties (t - w % t) (w / t) (n - 1) = tiesOf (motifPattern (t - w % t) (w / t) (n - 1)) ∧ 2 * motif_ties (t - w % t) (w / t) (n - 1) < 2 ^ (n - 1)
    --> ⊢ (2 * motif_ties (t - w % t) (w / t) (n - 1) + if motif_slot t w 1 = t - 1 then 1 else 0) = tiesOf (motifPattern t w n) ∧ 2 * (2 * motif_ties (t - w % t) (w / t) (n - 1) + if motif_slot t w 1 = t - 1 then 1 else 0) < 2 ^ n
    obtain ⟨n, rfl⟩ := Nat.exists_eq_add_of_le' (not_lt.1 le)
    --> le : ¬n + 2 < 2
    --> ih : motif_ties (t - w % t) (w / t) (n + 2 - 1) = tiesOf (motifPattern (t - w % t) (w / t) (n + 2 - 1)) ∧ 2 * motif_ties (t - w % t) (w / t) (n + 2 - 1) < 2 ^ (n + 2 - 1)
    --> ⊢ (2 * motif_ties (t - w % t) (w / t) (n + 2 - 1) + …) = tiesOf (motifPattern t w (n + 2)) ∧ 2 * (2 * motif_ties (t - w % t) (w / t) (n + 2 - 1) + …) < 2 ^ (n + 2)
    exact ⟨congrArg₂ (2 * · + ·) ih.1 (by simp [motif, motif_slot]), by grind only⟩

/-- The number of a motif's chords. -/
noncomputable abbrev chordCount (t w n : ℕ) : ℕ := mask_block (motif_ties t w n) n

/-- Their axes. -/
noncomputable abbrev chordAxes (t w n k : ℕ) : ℕ :=
  chord_axes (motif_ties t w n) (chordCount t w n) k n

/-- The chord is in order, so that its masks give its weight. -/
structure IsChord (t w n axes : ℕ) : Prop where
  sorted : (chord t w n axes).Pairwise (· ≥ ·)
  weight :
    lineWeight (chord t w n axes : Multiset ℕ) = (mask_factorial (motif_ties t w n) axes : ℝ)⁻¹

theorem isChord_of_ne (ne : mask_factorial (motif_ties t w n) axes ≠ 0) : IsChord t w n axes :=
  have ⟨sorted, weight⟩ := (isPattern_motif t w n).of_factorial (motif_ties_eq.1 ▸ ne)
  ⟨sorted, motif_ties_eq.1 ▸ weight⟩

theorem isChord_zero : IsChord t w n 0 := by
  constructor <;> simp only [chord, withAxes_zero, motif_ties_eq.1, (isPattern_motif ..).sorted,
    (isPattern_motif ..).lineWeight_eq]

theorem isChord_axes (lt : k < chordCount t w n) : IsChord t w n (chordAxes t w n k) := by
  have none := sum_chord_axes (motif_ties_eq (t := t) (w := w) (n := n)).2
    (if mask_factorial (motif_ties t w n) · = 0 then 1 else 0)
  --> none : (∑ k ∈ range (mask_block (motif_ties t w n) n), if mask_factorial (motif_ties t w n) (chord_axes (motif_ties t w n) (mask_block (motif_ties t w n) n) k n) = 0 then 1 else 0) = ∑ axes ∈ range (2 ^ n), if mask_factorial (motif_ties t w n) axes = 0 then 0 else if mask_factorial (motif_ties t w n) axes = 0 then 1 else 0
  simp +contextual at none
  --> none : ∀ ⦃x : ℕ⦄, x < mask_block (motif_ties t w n) n → ¬mask_factorial (motif_ties t w n) (chord_axes (motif_ties t w n) (mask_block (motif_ties t w n) n) x n) = 0
  exact isChord_of_ne (none lt)

/-- A loop over those numbers is a sum over the motif's block. -/
theorem sum_chords (f : Multiset ℕ → ℝ) : ∑ μ ∈ pairs.block (patternOf (motif t w n)), f μ =
    ∑ k ∈ range (chordCount t w n), f (chord t w n (chordAxes t w n k)) := by
  rw [sum_chord_axes motif_ties_eq.2 (f <| chord t w n ·)]
  --> ⊢ … = ∑ axes ∈ range (2 ^ n), if mask_factorial (motif_ties t w n) axes = 0 then 0 else f ↑(chord t w n axes)
  convert (isPattern_motif t w n).lineSum_block fun μ => f μ / lineWeight μ using 1
  --> ⊢ … = ∑[pairs.block ↑(motifPattern t w n)] (μ : Multiset ℕ), f μ / lineWeight μ
  · exact sum_congr rfl fun μ _ => (mul_div_cancel₀ _ (lineWeight_pos μ).ne').symm
  --> ⊢ (∑ axes ∈ range (2 ^ n), …) = ∑ axes ∈ range (2 ^ (motifPattern t w n).length), f ↑(withAxes (motifPattern t w n) axes) / lineWeight ↑(withAxes (motifPattern t w n) axes) / ↑(mask_factorial (tiesOf (motifPattern t w n)) axes)
  refine sum_congr (by simp) fun axes _ => ?_
  --> axes : ℕ;  x✝ : axes ∈ range (2 ^ (motifPattern t w n).length)
  --> ⊢ (if … then 0 else f ↑(chord t w n axes)) = …
  rw [← motif_ties_eq.1, ← chord]
  --> ⊢ … = f ↑(chord t w n axes) / lineWeight ↑(chord t w n axes) / ↑(mask_factorial (motif_ties t w n) axes)
  split_ifs with zero
  --> zero : mask_factorial (motif_ties t w n) axes = 0
  --> ⊢ 0 = f ↑(chord t w n axes) / lineWeight ↑(chord t w n axes) / ↑(mask_factorial (motif_ties t w n) axes)
  exacts [by simp [zero], by simp [(isChord_of_ne zero).weight, zero]]

/-! ## Ranks -/

/-- The rarest of the slots `r` is `t - 1`, or else there are none and `t` is zero. -/
structure Tops (e t : ℕ) (r : Multiset ℕ) : Prop where
  le : t ≤ note_slots e
  lt : ∀ s ∈ r, s < t
  mem : t ≠ 0 → t - 1 ∈ r

theorem tops_motif (le : t ≤ note_slots e) (empty : t = 0 ↔ n = 0) : Tops e t (motif t w n) := by
  obtain _ | n := n
  --> empty : t = 0 ↔ 0 = 0  ⊢ Tops e t ↑(motif t w 0)
  · exact ⟨le, nofun, by omega⟩
  --> empty : t = 0 ↔ n + 1 = 0  ⊢ Tops e t ↑(motif t w (n + 1))
  · exact ⟨le, fun s mem => (le_of_mem_motif s mem).trans_lt (by omega), by simp [motif]⟩

theorem Tops.add (h : Tops e t r) (lt : ∀ s ∈ ρ, s < t) : Tops e t (r + ρ) :=
  ⟨h.le, by grind only [h.lt, Multiset.mem_add], fun ne => by simp [h.mem ne]⟩

/-- Some chord with these slots has a duet with a grade. -/
def IsNeeded (d : ℕ) (r : Multiset ℕ) : Prop :=
  ∃ μ, slots μ = r ∧ ¬FewGrades (noteRank (d / 2)) (noteTerms d) μ 1

theorem finite_needed : {r | IsNeeded d r}.Finite := by
  refine ((noteTerms d ×ˢ noteTerms d).biUnion fun s =>
    (Iic (s.1 + s.2)).image slots).finite_toSet.subset ?_
  --> ⊢ {r | IsNeeded d r} ⊆ ↑((noteTerms d ×ˢ noteTerms d).biUnion fun s => image slots (Iic (s.1 + s.2)))
  rintro _ ⟨μ, rfl, many⟩
  --> μ : Multiset ℕ;  many : ¬FewGrades (noteRank (d / 2)) (noteTerms d) μ 1
  --> ⊢ slots μ ∈ ↑((noteTerms d ×ˢ noteTerms d).biUnion fun s => image slots (Iic (s.1 + s.2)))
  by_contra out
  --> out : slots μ ∉ ↑((noteTerms d ×ˢ noteTerms d).biUnion fun s => image slots (Iic (s.1 + s.2)))
  --> ⊢ False
  exact many fun α β ρ eq hα hβ => absurd (mem_biUnion.2 ⟨_, mk_mem_product hα hβ,
    mem_image_of_mem _ (mem_Iic.2 (eq ▸ add_le_add le_self_add le_self_add))⟩) out

/-- The other motifs add nothing. -/
theorem chordSum_eq_zero {P} (within : ∀ n, Within (noteTerms d) (P n))
    (out : ¬IsNeeded d (slots μ)) : chordSum (noteRank (d / 2)) (noteTerms d) μ P = 0 := by
  simp [chordSum, FewGrades.pairedSum_eq (by_contra (out ⟨μ, rfl, ·⟩)), within, chosenSum]

namespace NoteFacts

variable (h : NoteFacts) (hd : IsNoted d)
include h hd

/-- The slots that tie with the rarest form an interval. -/
theorem ranks_of_tops (tops : Tops (d / 2) t (slots μ)) :
    letI e := d / 2
    letI most := (μ.map (noteRank e)).sup
    rank_start e t ≤ rank_end e t ∧ ∀ v, v / 2 < note_slots e →
      (most < noteRank e v ↔ rank_end e t ≤ v / 2) ∧
        (most ≤ noteRank e v ↔ rank_start e t ≤ v / 2) := by
  obtain ⟨zero, all⟩ := h.ranks (d / 2) (by grind only [hd.lt, h.patterns.1])
  --> zero : rank_end (d / 2) 0 = 0
  --> all : ∀ t < note_slots (d / 2) + 1, rank_start (d / 2) t ≤ rank_end (d / 2) t ∧ ∀ s < note_slots (d / 2), if s < rank_start (d / 2) t then rank_end (d / 2) (s + 1) < rank_end (d / 2) t else if s < rank_end (d / 2) t then rank_end (d / 2) (s + 1) = rank_end (d / 2) t else rank_end (d / 2) t < rank_end (d / 2) (s + 1)
  obtain ⟨order, each⟩ := all t (Nat.lt_succ_of_le tops.le)
  --> order : rank_start (d / 2) t ≤ rank_end (d / 2) t
  --> each : ∀ s < note_slots (d / 2), if s < rank_start (d / 2) t then rank_end (d / 2) (s + 1) < rank_end (d / 2) t else if s < rank_end (d / 2) t then rank_end (d / 2) (s + 1) = rank_end (d / 2) t else rank_end (d / 2) t < rank_end (d / 2) (s + 1)
  have rank (v) (lt : v / 2 < _) : noteRank (d / 2) v = _ := h.siteRank_eq hd lt
  --> rank : ∀ (v : ℕ), v / 2 < note_slots (d / 2) → noteRank (d / 2) v = rank_end (d / 2) (v / 2 + 1)
  obtain ⟨le, lt, mem⟩ := tops
  --> le : t ≤ note_slots (d / 2);  lt : ∀ s ∈ slots μ, s < t;  mem : t ≠ 0 → t - 1 ∈ slots μ
  simp only [Multiset.forall_mem_map_iff] at lt
  --> lt : ∀ x ∈ μ, x / 2 < t
  suffices (μ.map (noteRank (d / 2))).sup = rank_end (d / 2) t from
    ⟨order, fun v lt => by grind only [rank v lt, each _ lt]⟩
  obtain _ | t := t
  --> order : rank_start (d / 2) 0 ≤ rank_end (d / 2) 0
  --> each : ∀ s < note_slots (d / 2), if s < rank_start (d / 2) 0 then rank_end (d / 2) (s + 1) < rank_end (d / 2) 0 else if s < rank_end (d / 2) 0 then rank_end (d / 2) (s + 1) = rank_end (d / 2) 0 else rank_end (d / 2) 0 < rank_end (d / 2) (s + 1)
  --> le : 0 ≤ note_slots (d / 2);  mem : 0 ≠ 0 → 0 - 1 ∈ slots μ;  lt : ∀ x ∈ μ, x / 2 < 0
  --> ⊢ (Multiset.map (noteRank (d / 2)) μ).sup = rank_end (d / 2) 0
  · simp [zero, Multiset.eq_zero_of_forall_notMem (s := μ) (by simpa using lt)]
  --> order : rank_start (d / 2) (t + 1) ≤ rank_end (d / 2) (t + 1)
  --> each : ∀ s < note_slots (d / 2), if s < rank_start (d / 2) (t + 1) then rank_end (d / 2) (s + 1) < rank_end (d / 2) (t + 1) else if s < rank_end (d / 2) (t + 1) then rank_end (d / 2) (s + 1) = rank_end (d / 2) (t + 1) else rank_end (d / 2) (t + 1) < rank_end (d / 2) (s + 1)
  --> le : t + 1 ≤ note_slots (d / 2);  mem : t + 1 ≠ 0 → t + 1 - 1 ∈ slots μ;  lt : ∀ x ∈ μ, x / 2 < t + 1
  --> ⊢ (Multiset.map (noteRank (d / 2)) μ).sup = rank_end (d / 2) (t + 1)
  obtain ⟨v, first, rfl : _ = t⟩ := Multiset.mem_map.1 (mem nofun)
  --> v : ℕ;  first : v ∈ μ;  order : rank_start (d / 2) (v / 2 + 1) ≤ rank_end (d / 2) (v / 2 + 1)
  --> each : ∀ s < note_slots (d / 2), if s < rank_start (d / 2) (v / 2 + 1) then rank_end (d / 2) (s + 1) < rank_end (d / 2) (v / 2 + 1) else if s < rank_end (d / 2) (v / 2 + 1) then rank_end (d / 2) (s + 1) = rank_end (d / 2) (v / 2 + 1) else rank_end (d / 2) (v / 2 + 1) < rank_end (d / 2) (s + 1)
  --> le : v / 2 + 1 ≤ note_slots (d / 2);  mem : v / 2 + 1 ≠ 0 → v / 2 + 1 - 1 ∈ slots μ
  --> lt : ∀ x ∈ μ, x / 2 < v / 2 + 1
  --> ⊢ (Multiset.map (noteRank (d / 2)) μ).sup = rank_end (d / 2) (v / 2 + 1)
  refine le_antisymm (Multiset.sup_le.2 <| Multiset.forall_mem_map_iff.2 fun u mem => ?_)
    (rank v le ▸ Multiset.le_sup (Multiset.mem_map_of_mem _ first))
  --> u : ℕ;  mem : u ∈ μ  ⊢ noteRank (d / 2) u ≤ rank_end (d / 2) (v / 2 + 1)
  grind only [lt u mem, rank u, each (u / 2), each _ le]

/-- So the certificate can count a chord's rarest variables. -/
theorem motif_rarest_eq (tops : Tops (d / 2) t (motif t w n)) (eq : slots μ = motif t w n) :
    motif_rarest (d / 2) t w n = rarest (noteRank (d / 2)) μ := by
  trans (slots μ).countP (rank_start (d / 2) t ≤ ·)
  --> ⊢ motif_rarest (d / 2) t w n = Multiset.countP (fun x => rank_start (d / 2) t ≤ x) (slots μ)
  · rw [eq, motif_eq_map, ← Multiset.map_coe, Multiset.countP_map]
    --> ⊢ motif_rarest (d / 2) t w n = (Multiset.filter (fun a => rank_start (d / 2) t ≤ motif_slot t w a) ↑(List.range n)).card
    exact (card_filter ..).symm
  --> ⊢ Multiset.countP (fun x => rank_start (d / 2) t ≤ x) (slots μ) = rarest (noteRank (d / 2)) μ
  rw [← eq] at tops
  --> tops : Tops (d / 2) t (slots μ)
  rw [rarest, Multiset.countP_map, Multiset.count_map]
  --> ⊢ (Multiset.filter (fun a => rank_start (d / 2) t ≤ a / 2) μ).card = (Multiset.filter (fun a => (Multiset.map (noteRank (d / 2)) μ).sup = noteRank (d / 2) a) μ).card
  refine congrArg _ (Multiset.filter_congr fun v mem => ?_)
  --> v : ℕ;  mem : v ∈ μ
  --> ⊢ rank_start (d / 2) t ≤ v / 2 ↔ (Multiset.map (noteRank (d / 2)) μ).sup = noteRank (d / 2) v
  rw [← ((h.ranks_of_tops hd tops).2 v
    ((tops.lt _ (Multiset.mem_map_of_mem _ mem)).trans_le tops.le)).2]
  --> ⊢ … ≤ noteRank (d / 2) v ↔ (Multiset.map (noteRank (d / 2)) μ).sup = noteRank (d / 2) v
  exact (Multiset.le_sup (Multiset.mem_map_of_mem _ mem)).ge_iff_eq'

/-- A grade counts the lines in that interval, unless there is one beyond it. -/
theorem gradeOf_eq (tops : Tops (d / 2) t (slots μ)) (pos : 0 < levels d (α + ρ)) :
    gradeOf (μ.map (noteRank (d / 2))) (ρ.map (noteRank (d / 2))) =
      letI tied := (slots ρ).countP (rank_start (d / 2) t ≤ ·)
      if ∀ s ∈ slots ρ, s < rank_end (d / 2) t then if tied = 0 then 0 else tied + 1 else 1 := by
  have each (v) (mem : v ∈ ρ) := (h.ranks_of_tops hd tops).2 v (h.note_lt hd pos v (by simp [mem]))
  --> each : ∀ v ∈ ρ, ((Multiset.map (noteRank (d / 2)) μ).sup < noteRank (d / 2) v ↔ rank_end (d / 2) t ≤ v / 2) ∧ ((Multiset.map (noteRank (d / 2)) μ).sup ≤ noteRank (d / 2) v ↔ rank_start (d / 2) t ≤ v / 2)
  rw [gradeOf, ← ite_not]
  --> ⊢ (if ¬(Multiset.map (noteRank (d / 2)) μ).sup < (Multiset.map (noteRank (d / 2)) ρ).sup then if Multiset.count (Multiset.map (noteRank (d / 2)) μ).sup (Multiset.map (noteRank (d / 2)) ρ) = 0 then 0 else Multiset.count (Multiset.map (noteRank (d / 2)) μ).sup (Multiset.map (noteRank (d / 2)) ρ) + 1 else 1) = …
  refine if_ctx_congr ?_ (fun all => ?_) fun _ => rfl
  --> ⊢ ¬(Multiset.map (noteRank (d / 2)) μ).sup < (Multiset.map (noteRank (d / 2)) ρ).sup ↔ ∀ s ∈ slots ρ, s < rank_end (d / 2) t
  · simp only [not_lt, Multiset.sup_le, Multiset.forall_mem_map_iff]
    --> ⊢ (∀ x ∈ ρ, noteRank (d / 2) x ≤ (Multiset.map (noteRank (d / 2)) μ).sup) ↔ ∀ x ∈ ρ, x / 2 < rank_end (d / 2) t
    exact forall₂_congr fun v mem => by grind only [each v mem]
  --> all : ∀ s ∈ slots ρ, s < rank_end (d / 2) t  ⊢ (if … then 0 else …) = …
  rw [Multiset.countP_map, Multiset.count_map,
    Multiset.filter_congr (q := (rank_start (d / 2) t ≤ · / 2)) fun v mem => ?_]
  --> v : ℕ;  mem : v ∈ ρ
  --> ⊢ (Multiset.map (noteRank (d / 2)) μ).sup = noteRank (d / 2) v ↔ rank_start (d / 2) t ≤ v / 2
  grind only [each v mem, Multiset.forall_mem_map_iff.1 all v mem]

theorem slots_lt (pos : 0 < levels d (α + ρ)) : ∀ s ∈ slots ρ, s < note_slots (d / 2) :=
  Multiset.forall_mem_map_iff.2 fun v mem => h.note_lt hd pos v (by simp [mem])

/-- **The certificate admits just the lines of each grade.** -/
theorem duet_eq_duetSum (tops : Tops (d / 2) t (slots μ))
    {g} (found : ∀ {α β}, g α β ≠ 0 → 0 < levels d α) :
    duet (noteRank (d / 2)) (noteTerms d) μ grade g = duetSum (grade_floor (d / 2) grade t)
      (grade_after (d / 2) grade t) (grade_need grade) (grade_roof (d / 2) grade t) g μ := by
  rw [duet, sum_filter, sum_product]
  --> ⊢ (∑ x ∈ splits μ, ∑ y ∈ noteTerms d, if gradeOf (Multiset.map (noteRank (d / 2)) μ) (Multiset.map (noteRank (d / 2)) (x, y).2) = grade then diagram g (x, y) else 0) = …
  refine sum_congr rfl fun s _ => ?_
  --> s : Multiset ℕ × Multiset ℕ;  x✝ : s ∈ splits μ
  --> ⊢ (∑ y ∈ noteTerms d, if gradeOf (Multiset.map (noteRank (d / 2)) μ) (Multiset.map (noteRank (d / 2)) (s, y).2) = grade then diagram g (s, y) else 0) = lineWeight s.1 * lineWeight s.2 * admitted (grade_floor (d / 2) grade t) (grade_after (d / 2) grade t) (grade_need grade) (grade_roof (d / 2) grade t) fun ρ => g (s.1 + ρ) (s.2 + ρ)
  rw [admitted, finsum_eq_sum_of_support_subset (s := noteTerms d) _ fun ρ ne =>
    (h.mem_terms hd ρ).2 <| (found (right_ne_zero_of_mul (ite_ne_right_iff.1 ne).2)).trans_le
      (h.levels_anti hd le_add_self), mul_sum]
  --> ⊢ … = ∑ i ∈ noteTerms d, lineWeight s.1 * lineWeight s.2 * if Admits (grade_floor (d / 2) grade t) (grade_after (d / 2) grade t) (grade_need grade) (grade_roof (d / 2) grade t) (slots i) then lineWeight i * g (s.1 + i) (s.2 + i) else 0
  refine sum_congr rfl fun ρ mem => ?_
  --> ρ : Multiset ℕ;  mem : ρ ∈ noteTerms d
  --> ⊢ (if gradeOf (Multiset.map (noteRank (d / 2)) μ) (Multiset.map (noteRank (d / 2)) (s, ρ).2) = grade then diagram g (s, ρ) else 0) = lineWeight s.1 * lineWeight s.2 * if Admits (grade_floor (d / 2) grade t) (grade_after (d / 2) grade t) (grade_need grade) (grade_roof (d / 2) grade t) (slots ρ) then lineWeight ρ * g (s.1 + ρ) (s.2 + ρ) else 0
  rw [h.mem_terms hd, ← zero_add ρ] at mem
  --> mem : 0 < levels d (0 + ρ)
  rw [mul_ite_zero, h.gradeOf_eq hd tops mem]
  --> ⊢ (if (if ∀ s ∈ slots ρ, s < rank_end (d / 2) t then if Multiset.countP (fun x => rank_start (d / 2) t ≤ x) (slots ρ) = 0 then 0 else Multiset.countP (fun x => rank_start (d / 2) t ≤ x) (slots ρ) + 1 else 1) = grade then diagram g (s, ρ) else 0) = if … then lineWeight s.1 * lineWeight s.2 * (lineWeight ρ * g (s.1 + ρ) (s.2 + ρ)) else 0
  refine if_congr ?_ (mul_assoc ..) rfl
  --> ⊢ (if ∀ s ∈ slots ρ, s < rank_end (d / 2) t then if Multiset.countP (fun x => rank_start (d / 2) t ≤ x) (slots ρ) = 0 then 0 else Multiset.countP (fun x => rank_start (d / 2) t ≤ x) (slots ρ) + 1 else 1) = grade ↔ Admits (grade_floor (d / 2) grade t) (grade_after (d / 2) grade t) (grade_need grade) (grade_roof (d / 2) grade t) (slots ρ)
  have order := (h.ranks_of_tops hd tops).1
  --> order : rank_start (d / 2) t ≤ rank_end (d / 2) t
  have all := h.slots_lt hd mem
  --> all : ∀ s ∈ slots ρ, s < note_slots (d / 2)
  let many (floor) := (slots ρ).countP (floor ≤ ·)
  have none (top) : (∀ s ∈ slots ρ, s < top) ↔ many top = 0 := by
    simp only [many, Multiset.countP_eq_zero, not_le]
  replace order := fun zero => (none _).1 fun s mem => ((none _).2 zero s mem).trans_le order
  --> order : many (rank_start (d / 2) t) = 0 → many (rank_end (d / 2) t) = 0
  simp only [Admits, none, show ∀ floor, Multiset.countP .. = many floor from fun _ => rfl] at all ⊢
  --> all : many (note_slots (d / 2)) = 0
  --> ⊢ (if many (rank_end (d / 2) t) = 0 then if many (rank_start (d / 2) t) = 0 then 0 else many (rank_start (d / 2) t) + 1 else 1) = grade ↔ many (grade_roof (d / 2) grade t) = 0 ∧ grade_need grade ≤ many (grade_floor (d / 2) grade t) ∧ many (grade_after (d / 2) grade t) ≤ grade_need grade
  clear_value many
  clear * - order all
  grind only [grade_floor, grade_after, grade_need, grade_roof]

theorem needed_lt (needed : IsNeeded d r) :
    r.card < 2 * duet_room ∧ ∀ s ∈ r, s < note_slots (d / 2) := by
  simp only [IsNeeded, FewGrades, not_forall, h.mem_terms hd] at needed
  --> needed : ∃ μ, slots μ = r ∧ ∃ x x_1 x_2, ∃ (_ : x + x_1 = μ) (_ : 0 < levels d (x + x_2)) (_ : 0 < levels d (x_1 + x_2)), ¬gradeOf (Multiset.map (noteRank (d / 2)) μ) (Multiset.map (noteRank (d / 2)) x_2) < 1
  obtain ⟨_, rfl, α, β, ρ, rfl, hα, hβ, -⟩ := needed
  --> α β ρ : Multiset ℕ;  hα : 0 < levels d (α + ρ);  hβ : 0 < levels d (β + ρ)
  --> ⊢ (slots (α + β)).card < 2 * duet_room ∧ ∀ s ∈ slots (α + β), s < note_slots (d / 2)
  rw [add_comm] at hα hβ
  --> hα : 0 < levels d (ρ + α);  hβ : 0 < levels d (ρ + β)
  exact ⟨by grind only [h.card_lt hd hα, h.card_lt hd hβ,
    duet_room, Multiset.card_add, Multiset.card_map],
    fun s mem => (Multiset.mem_add.1 (Multiset.map_add .. ▸ mem)).elim (h.slots_lt hd hα s)
      (h.slots_lt hd hβ s)⟩

omit hd in
/-- It also finds a motif's weight under the fold. -/
theorem motif_weight_eq (hp : p < union_count) (hd : IsNoted (union_dict p))
    (tops : Tops (union_dict p / 2) t (motif t w n)) :
    motif_weight (union_dict p / 2) (probe_fold p) t w n = noteWeight p (motif t w n) := by
  have hf := (h.mirrors.mirrors p hp).1
  --> hf : probe_fold p < fold_count
  have hash {g} (hg : g < fold_order (probe_fold p)) :
      motif_hash (union_dict p / 2) (probe_fold p) g t w n = foldHash (probe_fold p)
        (fold_turn (probe_fold p) g) (.map (noteSite (union_dict p / 2)) (motif t w n)) := by
    replace tops := tops.le
    --> tops : t ≤ note_slots (union_dict p / 2)
    fun_induction motif t w n with rw [motif_hash]
    --> tops : t✝ ≤ note_slots (union_dict p / 2)
    --> ⊢ (if 0 = 0 then 0 else fold_hash (probe_fold p) g (note_site (union_dict p / 2) (t✝ - 1)) + motif_hash (union_dict p / 2) (probe_fold p) g (t✝ - w✝ % t✝) (w✝ / t✝) (0 - 1)) = foldHash (probe_fold p) (fold_turn (probe_fold p) g) (Multiset.map (noteSite (union_dict p / 2)) ↑[])
    | case1 => rfl
    | case2 t w n ih =>
      --> ih : t - w % t ≤ note_slots (union_dict p / 2) → motif_hash (union_dict p / 2) (probe_fold p) g (t - w % t) (w / t) n = foldHash (probe_fold p) (fold_turn (probe_fold p) g) (Multiset.map (noteSite (union_dict p / 2)) ↑(motif (t - w % t) (w / t) n))
      --> ⊢ (if n.succ = 0 then 0 else fold_hash (probe_fold p) g (note_site (union_dict p / 2) (t - 1)) + motif_hash (union_dict p / 2) (probe_fold p) g (t - w % t) (w / t) (n.succ - 1)) = foldHash (probe_fold p) (fold_turn (probe_fold p) g) (Multiset.map (noteSite (union_dict p / 2)) ↑((t - 1) :: motif (t - w % t) (w / t) n))
      rw [← Multiset.cons_coe, Multiset.map_cons, h.noteSite_eq hd (by grind only [hd.some]),
        h.mirrors.toFoldFacts.foldHash_cons hf hg, ← ih (by omega)]
      --> ⊢ … = fold_hash (probe_fold p) g (note_site (union_dict p / 2) (t - 1)) + motif_hash (union_dict p / 2) (probe_fold p) g (t - w % t) (w / t) n
      rfl
  simp only [motif_weight, noteWeight, foldWeight, leadShare_eq, sum_range, Fin.is_lt, hash,
    (h.mirrors.ends _ hf).1]

end NoteFacts

/-! ## The motifs that we need -/

/-- `tree` adds `own` over a motif and its extensions, as long as they may be needed. -/
def IsTree (e : ℕ) (own : ℕ → ℕ → ℕ → ℝ) (tree : ℕ → ℕ → ℕ → ℕ → ℕ → ℕ → ℝ) : Prop :=
  ∀ t w place last n room, tree t w place last n room =
    if room = 0 ∨ motif_needed e t w n = 0 then 0 else own t w n +
      ∑ gap ∈ range last, tree t (w + place * gap) (place * last) (last - gap) (n + 1) (room - 1)

namespace ToneFacts

variable (h : ToneFacts) (hd : IsNoted d) (even : d % 2 = 0)
include h hd even

/-- Any part of a diagram gives one of patterns. -/
theorem motif_shares_ne (part : ↑(motif t w n) ≤ slots (α + β))
    (hα : 0 < levels d (α + ρ)) (hβ : 0 < levels d (β + ρ)) (below : ∀ s ∈ slots ρ, s < top)
    (many : need ≤ (slots ρ).countP (rank_start (d / 2) t ≤ ·)) :
    motif_shares (d / 2) need top t w n ≠ 0 := by
  have odd := h.isNoted_succ hd even
  --> odd : IsNoted (d + 1)
  have sings := h.sings_count (S := span_start 4 0) (B := span_start 5 0) odd.hasTones
  --> sings : Sings 0 (span_start 4 0) (span_start 5 0) (2 * stave_first (d + 1)) (toneWord (d + 1) 0 0) fun μ => if 0 < levels (d + 1) μ then 1 else 0
  rw [motif_shares, show 2 * (d / 2) = d by omega]
  --> ⊢ duet_total 0 1 0 (d + 1) (rank_start (d / 2) t) 0 need top t w n 0 ≠ 0
  refine mt ((h.tallies_total odd isChord_zero.sorted sings (absurd rfl)).1 rfl)
    (mul_pos (by simp) ?_).ne'
  --> ⊢ 0 < duetSum (rank_start (d / 2) t) 0 need top (fun x1 x2 => (if 0 < levels (d + 1) x1 then 1 else 0) * if 0 < levels (d + 1) x2 then 1 else 0) ↑(chord t w n 0)
  obtain ⟨r, ⟨le, rare⟩, rfl⟩ :
      ∃ r, (r ≤ slots ρ ∧ ∀ s ∈ r, rank_start (d / 2) t ≤ s) ∧ r.card = need := by
    simp only [← Multiset.le_filter, ← Multiset.mem_powersetCard,
      ← Multiset.card_pos_iff_exists_mem,
      Multiset.card_powersetCard, ← Multiset.countP_eq_card_filter, Nat.choose_pos many]
  --> ⊢ 0 < duetSum (rank_start (d / 2) t) 0 r.card top … ↑(chord t w n 0)
  have found {α a} (pos : 0 < levels d (α + ρ)) (part : a ≤ slots α) :
      0 < levels (d + 1) (patternOf a + patternOf r) :=
    (h.levels_pattern hd pos even).trans_le <| h.levels_anti odd <| by
      --> part✝ : ↑(motif t w n) ≤ slots (α✝ + β);  hα : 0 < levels d (α✝ + ρ);  a : Multiset ℕ
      --> pos : 0 < levels d (α + ρ);  part : a ≤ slots α
      --> ⊢ patternOf a + patternOf r ≤ Multiset.map pairs.slot (α + ρ)
      simpa using Multiset.map_le_map (f := (2 * ·)) (add_le_add part le)
  rw [chord, withAxes_zero, ← Multiset.map_coe, ← Multiset.sub_add_inter (motif t w n) (slots β),
    Multiset.map_add]
  --> ⊢ 0 < duetSum (rank_start (d / 2) t) 0 r.card top … (Multiset.map (fun x => 2 * x) (↑(motif t w n) - slots β) + Multiset.map (fun x => 2 * x) (↑(motif t w n) ∩ slots β))
  refine duetSum_pos (ρ := patternOf r) (fun _ _ => by positivity)
    ((sings.add _).staves.finite.subset fun _ ne => sings.found (left_ne_zero_of_mul ne)) ?_ ?_
  --> ⊢ Admits (rank_start (d / 2) t) 0 r.card top (slots (patternOf r))
  · rw [show slots (patternOf r) = r by simp [slots]]
    --> ⊢ Admits (rank_start (d / 2) t) 0 r.card top r
    exact ⟨fun s mem => below s (Multiset.mem_of_le le mem),
      (Multiset.countP_eq_card.2 rare).ge, by simp⟩
  --> ⊢ 0 < (if 0 < levels (d + 1) (… + patternOf r) then 1 else 0) * if 0 < levels (d + 1) (… + patternOf r) then 1 else 0
  · rw [ite_eq_left (found hα (by simpa [slots] using part)),
      ite_eq_left (found hβ Multiset.inter_le_right)]
    --> ⊢ 0 < 1 * 1
    simp

/-- So the search among the patterns bounds the grades of every chord in the block. -/
theorem fewGrades (tops : Tops (d / 2) t (motif t w n)) (eq : slots μ = motif t w n)
    (le : motif_grades (d / 2) t w n 1 duet_room ≤ k) :
    FewGrades (noteRank (d / 2)) (noteTerms d) μ k := by
  have search (tied)
      (shares : ∀ r, 0 < r → r ≤ tied → motif_shares (d / 2) r (rank_end (d / 2) t) t w n ≠ 0)
      (r room) : 0 < r → tied < r + room → tied + 1 < motif_grades (d / 2) t w n r room := by
    clear * - shares
    fun_induction motif_grades <;> grind
  rintro α β ρ rfl hα hβ
  --> α β ρ : Multiset ℕ;  eq : slots (α + β) = ↑(motif t w n);  hα : α + ρ ∈ noteTerms d
  --> hβ : β + ρ ∈ noteTerms d
  --> ⊢ gradeOf (Multiset.map (noteRank (d / 2)) (α + β)) (Multiset.map (noteRank (d / 2)) ρ) < k
  rw [h.mem_terms hd] at hα hβ
  --> hα : 0 < levels d (α + ρ);  hβ : 0 < levels d (β + ρ)
  grw [h.gradeOf_eq hd (eq ▸ tops) hα, ← le]
  --> ⊢ (if ∀ s ∈ slots ρ, s < rank_end (d / 2) t then if Multiset.countP (fun x => rank_start (d / 2) t ≤ x) (slots ρ) = 0 then 0 else Multiset.countP (fun x => rank_start (d / 2) t ≤ x) (slots ρ) + 1 else 1) < motif_grades (d / 2) t w n 1 duet_room
  split
  --> h✝ : ∀ s ∈ slots ρ, s < rank_end (d / 2) t  ⊢ (if … then 0 else …) < …
  · refine (search _ (fun _ _ => h.motif_shares_ne hd even eq.ge hα hβ ‹_›)
      1 _ one_pos ?_).trans_le' (by split <;> simp)
    --> ⊢ Multiset.countP (fun x => rank_start (d / 2) t ≤ x) (slots ρ) < 1 + duet_room
    grw [Multiset.countP_le_card, duet_room, ← h.card_lt hd hα]
    --> ⊢ (slots ρ).card ≤ 1 + ((α + ρ).card + 0)
    simp +arith
  --> h✝ : ¬∀ s ∈ slots ρ, s < rank_end (d / 2) t  ⊢ 1 < motif_grades (d / 2) t w n 1 duet_room
  · exact search 0 (by omega) 1 _ one_pos (by omega)

/-- And the trees never stop short of a motif that we need. -/
theorem motif_needed_ne (tops : Tops (d / 2) t r) (part : ↑(motif t w n) ≤ r)
    (needed : IsNeeded d r) : motif_needed (d / 2) t w n ≠ 0 := by
  simp only [IsNeeded, FewGrades, not_forall, h.mem_terms hd] at needed
  --> needed : ∃ μ, slots μ = r ∧ ∃ x x_1 x_2, ∃ (_ : x + x_1 = μ) (_ : 0 < levels d (x + x_2)) (_ : 0 < levels d (x_1 + x_2)), ¬gradeOf (Multiset.map (noteRank (d / 2)) μ) (Multiset.map (noteRank (d / 2)) x_2) < 1
  obtain ⟨_, rfl, α, β, ρ, rfl, hα, hβ, graded⟩ := needed
  --> α β ρ : Multiset ℕ;  tops : Tops (d / 2) t (slots (α + β));  part : ↑(motif t w n) ≤ slots (α + β)
  --> hα : 0 < levels d (α + ρ);  hβ : 0 < levels d (β + ρ)
  --> graded : ¬gradeOf (Multiset.map (noteRank (d / 2)) (α + β)) (Multiset.map (noteRank (d / 2)) ρ) < 1
  refine h.motif_shares_ne hd even part hα hβ (h.slots_lt hd hα)
    (Nat.pos_of_ne_zero fun none => graded ?_)
  --> none : Multiset.countP (fun x => rank_start (d / 2) t ≤ x) (slots ρ) = 0
  --> ⊢ gradeOf (Multiset.map (noteRank (d / 2)) (α + β)) (Multiset.map (noteRank (d / 2)) ρ) < 1
  rw [h.gradeOf_eq hd tops hα, none, ite_eq_left fun s mem =>
    (not_le.1 (Multiset.countP_eq_zero.1 none s mem)).trans_le (h.ranks_of_tops hd tops).1]
  --> ⊢ (if 0 = 0 then 0 else 0 + 1) < 1
  simp

/-- **The trees reach each motif that we need, just once.** -/
theorem finsum_le_trees {own tree} (isTree : IsTree (d / 2) own tree) {F : Multiset ℕ → ℝ}
    (needed : ∀ r, F r ≠ 0 → IsNeeded d r)
    (le : ∀ t w n, Tops (d / 2) t (motif t w n) → F (motif t w n) ≤ own t w n) :
    ∑ᶠ r, F r ≤ ∑ t ∈ range (note_slots (d / 2) + 1), tree t 0 1 t (min t 1) (2 * duet_room) := by
  have finite : F.support.Finite := finite_needed.subset needed
  -- A branch covers the extensions of its motif by slots below `last`.
  have branch (t w place last n room) (tops : Tops (d / 2) t (motif t w n)) (low : last ≤ t)
      (enough : 2 * duet_room ≤ n + room) (grows : 0 < last → ∀ x k,
        motif t (w + place * x) (n + k) = motif t w n ++ motif (last - x % last) (x / last) k) :
      sortedSum (fun r => F (motif t w n + r)) last ≤ tree t w place last n room := by
    induction room using Nat.strong_induction_on generalizing w place last n with | _ room ih
    --> ih : ∀ m < room, ∀ (w place last n : ℕ), Tops (d / 2) t ↑(motif t w n) → last ≤ t → 2 * duet_room ≤ n + m → (0 < last → ∀ (x k : ℕ), motif t (w + place * x) (n + k) = motif t w n ++ motif (last - x % last) (x / last) k) → sortedSum (fun r => F (↑(motif t w n) + r)) last ≤ tree t w place last n m
    rw [isTree]
    --> ⊢ … ≤ if room = 0 ∨ motif_needed (d / 2) t w n = 0 then 0 else own t w n + ∑ gap ∈ range last, tree t (w + place * gap) (place * last) (last - gap) (n + 1) (room - 1)
    split_ifs with out
    --> out : room = 0 ∨ motif_needed (d / 2) t w n = 0
    --> ⊢ sortedSum (fun r => F (↑(motif t w n) + r)) last ≤ 0
    · refine (finsum_eq_zero_of_forall_eq_zero fun r => ite_eq_right_iff.2 fun lt =>
        by_contra fun ne => ?_).le
      --> r : Multiset ℕ;  lt : ∀ v ∈ r, v < last;  ne : ¬F (↑(motif t w n) + r) = 0  ⊢ False
      have :=
        h.motif_needed_ne hd even (tops.add (lt · · |>.trans_le low)) le_self_add (needed _ ne)
      --> this : motif_needed (d / 2) t w n ≠ 0
      have short := (h.needed_lt hd (needed _ ne)).1
      --> short : (↑(motif t w n) + r).card < 2 * duet_room
      rw [Multiset.card_add, Multiset.coe_card, length_motif] at short
      --> short : n + r.card < 2 * duet_room
      omega
    --> out : ¬(room = 0 ∨ motif_needed (d / 2) t w n = 0)
    --> ⊢ sortedSum (fun r => F (↑(motif t w n) + r)) last ≤ own t w n + ∑ gap ∈ range last, tree t (w + place * gap) (place * last) (last - gap) (n + 1) (room - 1)
    rw [sortedSum_eq (f := fun r => F (_ + r)) (finite.preimage (add_right_injective _).injOn),
      add_zero, ← sum_range_reflect]
    --> ⊢ F ↑(motif t w n) + ∑ j ∈ range last, sortedSum (fun μ => F (↑(motif t w n) + (last - 1 - j) ::ₘ μ)) (last - 1 - j + 1) ≤ …
    refine add_le_add (le t w n tops) (sum_le_sum fun gap lt => ?_)
    --> gap : ℕ;  lt : gap ∈ range last
    --> ⊢ sortedSum (fun μ => F (↑(motif t w n) + (last - 1 - gap) ::ₘ μ)) (last - 1 - gap + 1) ≤ …
    rw [mem_range] at lt
    --> lt : gap < last
    have longer (x k) := grows lt.pos (gap + last * x) (k + 1)
    --> longer : ∀ (x k : ℕ), motif t (w + place * (gap + last * x)) (n + (k + 1)) = motif t w n ++ motif (last - (gap + last * x) % last) ((gap + last * x) / last) (k + 1)
    simp only [Nat.add_mul_mod_self_left, Nat.mod_eq_of_lt lt, Nat.add_mul_div_left _ _ lt.pos,
      Nat.div_eq_of_lt lt, zero_add] at longer
    --> longer : ∀ (x k : ℕ), … = motif t w n ++ motif (last - gap) x (k + 1)
    have next : motif t (w + place * gap) (n + 1) = motif t w n ++ [last - gap - 1] := longer 0 0
    convert ih (room - 1) (by omega) (w + place * gap) (place * last) (last - gap) (n + 1)
      (by rw [next]; exact tops.add (ρ := {_}) (by simp; omega)) (by omega) (by omega)
      fun _ x k => ?_ using 2
    --> ⊢ (fun μ => F (↑(motif t w n) + (last - 1 - gap) ::ₘ μ)) = fun r => F (↑(motif t (w + place * gap) (n + 1)) + r)
    · simp only [next, ← Multiset.coe_add, add_assoc, Multiset.coe_singleton,
        Multiset.singleton_add, Nat.sub_right_comm]
    --> ⊢ last - 1 - gap + 1 = last - gap
    · omega
    --> x✝ : 0 < last - gap;  x k : ℕ
    --> ⊢ motif t (w + place * gap + place * last * x) (n + 1 + k) = motif t (w + place * gap) (n + 1) ++ motif (last - gap - x % (last - gap)) (x / (last - gap)) k
    · rw [next, List.append_assoc]
      --> ⊢ … = motif t w n ++ ([last - gap - 1] ++ …)
      exact .trans (congrArg₂ _ (by ring) (by ring)) (longer x k)
  refine .trans (le_of_eq ?_) (sum_le_sum fun t mem => branch t 0 1 t _ _
    (tops_motif (mem_range_succ_iff.1 mem) (by omega)) le_rfl le_add_self
    fun pos x k => by simp [show min t 1 = 1 by omega, add_comm 1, motif])
  --> ⊢ ∑ᶠ (r : Multiset ℕ), F r = ∑ i ∈ range (note_slots (d / 2) + 1), sortedSum (fun r => F (↑(motif i 0 (min i 1)) + r)) i
  trans sortedSum F (note_slots (d / 2))
  --> ⊢ ∑ᶠ (r : Multiset ℕ), F r = sortedSum F (note_slots (d / 2))
  · exact finsum_congr fun r => (ite_eq_left_iff.2 <| not_imp_comm.1 fun ne =>
      (h.needed_lt hd (needed r (Ne.symm ne))).2).symm
  --> ⊢ sortedSum F (note_slots (d / 2)) = …
  · simp [sum_range_succ', motif, sortedSum_eq finite, add_comm (F 0)]

end ToneFacts

end Jellium.Flow

end Flow.MotifFacts

section Flow.FourthFacts

/-! # The fourth moments from their certificate

We need only upper bounds on these. So for most motifs the certificate replaces the whole block of
chords by a single one, of a polynomial whose jets are the norms of the true blocks. -/

open Numerics Finset MvPolynomial Jellium.Crystal

namespace Jellium.Flow

variable {f n t w coarse count grades : ℕ}

/-- The assertion about the fourth moments. -/
structure FourthFacts : Prop extends VoiceFacts where
  fourths : ∀ f < fourth_count, voice_unit (2 * f + 7) = voice_unit (2 * f + 6) ∧
    (∀ g < fold_order (probe_fold (fourth_probe f)),
      mirror_sign (fourth_probe f) g ^ fourth_axis f * fourth_centre f = fourth_centre f) ∧
    voice_centred f 0 ^ 4 + ∑ a ∈ range 27, fourth_part a f ≤ fourth_value f

/-- The dictionary of fourth moment `f`. -/
abbrev fourthDict (f : ℕ) : ℕ := union_dict (fourth_probe f)

/-- Its polynomial. -/
noncomputable def fourthPoly (f : ℕ) : MvPolynomial ℕ ℝ :=
  inNotes (fourthDict f / 2) (fourthOf bendPoly f - C (fourth_centre f))

/-- A duet of that, or else of its majorant. -/
noncomputable def fourthDuet (f coarse : ℕ) (μ : Multiset ℕ) (grade : ℕ) : ℝ :=
  letI p (μ) := voiceJet (2 * f + 6 + coarse) μ 0 0
  duet (noteRank (fourthDict f / 2)) (noteTerms (fourthDict f + coarse)) μ grade (p · * p ·)

/-- What the chords with the slots `r` add to the moment. -/
noncomputable def fourthBlock (f : ℕ) (r : Multiset ℕ) : ℝ :=
  ∑ μ ∈ pairs.block (patternOf r), chordSum (noteRank (fourthDict f / 2))
    (noteTerms (fourthDict f)) μ (fun _ => fourthPoly f) / lineWeight μ

theorem voice_dict_fourth (lt : coarse < 2) :
    voice_dict (2 * f + 6 + coarse) = fourthDict f + coarse := by
  rw [voice_dict, ite_eq_right (by omega)]
  --> ⊢ union_dict (fourth_probe ((2 * f + 6 + coarse) / 2 - 3)) + (2 * f + 6 + coarse) % 2 = fourthDict f + coarse
  congr <;> omega

namespace FourthFacts

variable (h : FourthFacts) (hf : f < fourth_count)
include h hf

theorem noted : IsNoted (fourthDict f) ∧ fourthDict f % 2 = 0 :=
  ⟨(voice_dict_fourth two_pos ▸ h.isNoted (by rw [voice_count]; omega) : IsNoted (_ + 0)),
    (h.unions _ (h.mirrors.folded f hf).1).2.2.1⟩

theorem jet_fourthPoly (μ) : jet μ (fourthPoly f) =
    if 0 < levels (fourthDict f) μ then voice_centred f (noteFind (fourthDict f) μ) else 0 := by
  have hd := (h.noted hf).1
  --> hd : IsNoted (fourthDict f)
  obtain ⟨ν, find, -, jets⟩ := h.exists_unnoted (fourthDict f) μ
  --> ν : Multiset (Var lattice_dim)
  --> find : noteFind (fourthDict f) μ = varFind (fourthDict f) site_origin ν
  --> jets : ∀ (P : Poly lattice_dim), (jet μ) ((inNotes (fourthDict f / 2)) P) = (jet ν) P
  simp only [fourthPoly, jets, map_sub (jet ν), h.jet_fourthOf hf, jet_C, h.lt_levels hd, find,
    voice_centred, h.find_eq_zero hd.lt]
  --> ⊢ ((if unionFind (fourth_probe f) ν < dict_count (union_dict (fourth_probe f)) 0 then fourth_jet f (unionFind (fourth_probe f) ν) else 0) - if ν = 0 then fourth_centre f else 0) = if varFind (fourthDict f) site_origin ν < dict_count (fourthDict f) 0 then if Multiset.map label ν = 0 then fourth_jet f (varFind (fourthDict f) site_origin ν) - fourth_centre f else fourth_jet f (varFind (fourthDict f) site_origin ν) else 0
  by_cases zero : ν = 0 <;> simp [zero, show 0 < dict_count _ 0 from (h.counts _ hd.lt).1]

theorem within : Within (noteTerms (fourthDict f)) (fourthPoly f) :=
  h.within_terms (h.noted hf).1 fun μ ne => (ite_ne_right_iff.1 (h.jet_fourthPoly hf μ ▸ ne)).1

/-- The certificate sums the squares in a block by recursion over its slots. -/
theorem voice_block_eq (m) (pos : 0 < levels (fourthDict f + 1) m) (μ) :
    voice_block f (fourthDict f) (noteFind (fourthDict f) μ) (noteFind (fourthDict f + 1) m) =
      pairs.tensorSum m fun ν => jet (μ + ν) (fourthPoly f) ^ 2 := by
  obtain ⟨hd, even⟩ := h.noted hf
  --> hd : IsNoted (fourthDict f);  even : fourthDict f % 2 = 0
  have odd := h.isNoted_succ hd even
  --> odd : IsNoted (fourthDict f + 1)
  have none {μ} (out : dict_size (fourthDict f) ≤ noteFind (fourthDict f) μ) (ν) :
      jet (μ + ν) (fourthPoly f) = 0 :=
    (h.jet_fourthPoly hf _).trans <| ite_eq_right fun pos =>
      out.not_gt ((h.lt_levels hd).1 (pos.trans_le (h.levels_anti hd le_self_add)))
  induction m, pos using h.spelling odd generalizing μ with
    refine (voice_block.eq_def ..).trans <| ite_eq_iff'.2
      ⟨fun out => by simp only [none out, Slots.tensorSum, lineSum]; simp, fun found => ?_⟩
  --> found : ¬dict_size (fourthDict f) ≤ noteFind (fourthDict f) μ
  --> ⊢ (if noteFind (fourthDict f + 1) 0 ≤ dict_parent (fourthDict f + 1) (noteFind (fourthDict f + 1) 0) then voice_centred f (noteFind (fourthDict f) μ) ^ 2 else ∑ c ∈ range 2, voice_block f (fourthDict f) (dict_step (fourthDict f) (noteFind (fourthDict f) μ) (dict_last (fourthDict f + 1) (noteFind (fourthDict f + 1) 0) + c)) (dict_parent (fourthDict f + 1) (noteFind (fourthDict f + 1) 0))) = pairs.tensorSum 0 …
  | zero => simp [h.jet_fourthPoly hf, (h.lt_levels hd).2 (not_le.1 found)]
  | cons v m _ pos note node ih =>
    --> v : ℕ;  pos : 0 < levels (fourthDict f + 1) (v ::ₘ m)
    --> note : v / 2 < note_slots ((fourthDict f + 1) / 2)
    --> node : ¬noteFind (fourthDict f + 1) (v ::ₘ m) ≤ noteFind (fourthDict f + 1) m ∧ dict_parent (fourthDict f + 1) (noteFind (fourthDict f + 1) (v ::ₘ m)) = noteFind (fourthDict f + 1) m ∧ dict_last (fourthDict f + 1) (noteFind (fourthDict f + 1) (v ::ₘ m)) = 2 * note_site ((fourthDict f + 1) / 2) (v / 2) + v % 2
    --> ih : ∀ (μ : Multiset ℕ), voice_block f (fourthDict f) (noteFind (fourthDict f) μ) (noteFind (fourthDict f + 1) m) = pairs.tensorSum m fun ν => (jet (μ + ν)) (fourthPoly f) ^ 2
    --> found : ¬dict_size (fourthDict f) ≤ noteFind (fourthDict f) μ  ⊢ (long)
    have slot : v % 2 = 0 := by grind only [h.patterns.2 _ odd.lt _ ((h.lt_levels odd).1 pos)]
    rw [show (fourthDict f + 1) / 2 = fourthDict f / 2 by omega] at node note
    --> note : v / 2 < note_slots (fourthDict f / 2)
    --> node : … ∧ … ∧ … = 2 * note_site (fourthDict f / 2) (v / 2) + v % 2  ⊢ (long)
    have step {c} (lt : c < 2) := h.step_eq (μ := μ) (v := v + c) hd (by omega)
    --> step : ∀ {c : ℕ}, c < 2 → note_step (fourthDict f) (noteFind (fourthDict f) μ) (v + c) = noteFind (fourthDict f) ((v + c) ::ₘ μ)
    --> ⊢ (long)
    simp only [node, slot, ite_false, pairs.tensorSum_cons, Multiset.add_cons,
      ← Multiset.cons_add, ← ih]
    --> ⊢ ∑ x ∈ range 2, voice_block f (fourthDict f) (dict_step (fourthDict f) (noteFind (fourthDict f) μ) (2 * note_site (fourthDict f / 2) (v / 2) + 0 + x)) (noteFind (fourthDict f + 1) m) = ∑ x ∈ pairs.axes v, voice_block f (fourthDict f) (noteFind (fourthDict f) (x ::ₘ μ)) (noteFind (fourthDict f + 1) m)
    rw [show pairs.axes v = Ico v (v + 2) by grind [pairs], sum_Ico_eq_sum_range]
    --> ⊢ … = ∑ k ∈ range (v + 2 - v), voice_block f (fourthDict f) (noteFind (fourthDict f) ((v + k) ::ₘ μ)) (noteFind (fourthDict f + 1) m)
    refine sum_congr (by simp) fun c mem => ?_
    --> c : ℕ;  mem : c ∈ range (v + 2 - v)
    --> ⊢ voice_block f (fourthDict f) (dict_step (fourthDict f) (noteFind (fourthDict f) μ) (… + c)) (noteFind (fourthDict f + 1) m) = voice_block f (fourthDict f) (noteFind (fourthDict f) ((v + c) ::ₘ μ)) (noteFind (fourthDict f + 1) m)
    rw [mem_range] at mem
    --> mem : c < v + 2 - v
    rw [← step (by omega), note_step, show (v + c) / 2 = v / 2 by omega,
      show (v + c) % 2 = c by omega, add_zero]

/-- So the moment's second voice is a majorant of its first. -/
theorem majorant (m) :
    √(pairs.tensorSum m (jet · (fourthPoly f) ^ 2)) ≤ voiceJet (2 * f + 6 + 1) m 0 0 := by
  rw [voiceJet, voice_dict_fourth one_lt_two]
  --> ⊢ … ≤ if 0 + 0 < levels (fourthDict f + 1) m then voice_jet (2 * f + 6 + 1) 0 0 (noteFind (fourthDict f + 1) m) else 0
  split_ifs with pos
  --> pos : 0 + 0 < levels (fourthDict f + 1) m
  --> ⊢ √(pairs.tensorSum m fun x => (jet x) (fourthPoly f) ^ 2) ≤ voice_jet (2 * f + 6 + 1) 0 0 (noteFind (fourthDict f + 1) m)
  · have block := h.voice_block_eq hf m pos 0
    --> block : voice_block f (fourthDict f) (noteFind (fourthDict f) 0) (noteFind (fourthDict f + 1) m) = pairs.tensorSum m fun ν => (jet (0 + ν)) (fourthPoly f) ^ 2
    simp only [zero_add, noteFind_zero] at block
    --> block : voice_block f (fourthDict f) 0 (noteFind (fourthDict f + 1) m) = pairs.tensorSum m fun ν => (jet ν) (fourthPoly f) ^ 2
    rw [← block, voice_jet, ite_eq_right (by omega), ite_eq_right (by simp),
      ite_eq_right (by omega), show (2 * f + 6 + 1) / 2 - 3 = f by omega,
      show 2 * f + 6 + 1 - 1 = 2 * f + 6 + 0 from rfl, voice_dict_fourth two_pos]
    --> ⊢ √(voice_block f (fourthDict f) 0 (noteFind (fourthDict f + 1) m)) ≤ √(voice_block f (fourthDict f + 0) 0 (noteFind (fourthDict f + 1) m) + 1e-30)
    exact Real.sqrt_le_sqrt (by norm_num)
  --> pos : ¬0 + 0 < levels (fourthDict f + 1) m
  --> ⊢ √(pairs.tensorSum m fun x => (jet x) (fourthPoly f) ^ 2) ≤ 0
  rw [pairs.tensorSum_congr (g := 0) fun μ eq => ?_]
  --> ⊢ √(pairs.tensorSum m 0) ≤ 0
  · simp [Slots.tensorSum, lineSum]
  --> μ : Multiset ℕ;  eq : Multiset.map pairs.slot μ = m  ⊢ (jet μ) (fourthPoly f) ^ 2 = 0 μ
  · simp [h.jet_fourthPoly hf, mt (eq ▸ h.levels_pattern (h.noted hf).1 · (h.noted hf).2) pos]

theorem fourthDuet_zero (μ grade) : fourthDuet f 0 μ grade = duet (noteRank (fourthDict f / 2))
    (noteTerms (fourthDict f)) μ grade (jets (fourthPoly f) (fourthPoly f)) := by
  unfold jets
  --> ⊢ fourthDuet f 0 μ grade = duet (noteRank (fourthDict f / 2)) (noteTerms (fourthDict f)) μ grade fun α β => (jet α) (fourthPoly f) * (jet β) (fourthPoly f)
  simp [fourthDuet, voiceJet, h.jet_fourthPoly hf, ↓voice_dict_fourth two_pos, voice_jet,
    Nat.mul_add_div]

/-- The certificate bounds what some chords of a motif add, for the polynomial or its majorant. -/
theorem le_fourth_chords (tops : Tops (fourthDict f / 2) t (motif t w n))
    (lt : coarse < 2) {A : ℕ → ℕ} (chords : ∀ k < count, IsChord t w n (A k))
    (eq : ∀ k, (if coarse = 0 then chord_axes (motif_ties t w n) count k n else 0) = A k) :
    6 * chosenSum (motif_rarest (fourthDict f / 2) t w n) grades (fun r s => ∑ k ∈ range count,
      letI μ : Multiset ℕ := chord t w n (A k)
      fourthDuet f coarse μ r * fourthDuet f coarse μ s / lineWeight μ) ≤
        fourth_chords f coarse count grades t w n := by
  unfold fourth_chords
  extract_lets voice d e ties rarest base gain axes weight tally both
  --> voice d e ties rarest base gain : ℕ;  axes : ℕ → ℕ;  weight : ℕ → ℝ;  tally : ℕ → ℕ → ℕ
  --> both : ℕ → ℕ → ℝ
  --> ⊢ … ≤ fourth_unit f n * ∑ r ∈ range (grades - 1), ∑ s ∈ range grades, if r = 0 ∨ s ≠ 1 then both (r + 1) s else 0
  have hv : voice < voice_count := by rw [voice_count]; /-> ⊢ voice < 2 * fourth_count + 6 -/ omega
  have dict : d = _ := voice_dict_fourth lt
  --> dict : d = fourthDict f + coarse
  have notes : fourthDict f / 2 = e := by have := (h.noted hf).2; /-> this : fourthDict f % 2 = 0 -/ omega
  have hd : IsNoted d := h.isNoted hv
  have unit : voice_unit (2 * f + 6) = voice_unit voice := by
    obtain rfl | rfl : coarse = 0 ∨ coarse = 1 := by omega
    exacts [rfl, (h.fourths f hf).1.symm]
  have pos : 0 < duet_unit voice gain 0 := h.duet_unit_pos hv (Nat.two_pow_pos _)
  rw [notes] at tops ⊢
  --> tops : Tops e t ↑(motif t w n)  ⊢ (6 * chosenSum (motif_rarest e t w n) grades …) ≤ …
  have encloses {k} (lt : k < count) (r) :
      Encloses base (tally r k)
        (fourthDuet f coarse (chord t w n (A k)) r / duet_unit voice gain 0) := by
    have sings := h.sings (base := base) (k := 0) (l := 0) hv hd.hasTones
    --> sings : Sings base (span_start 4 voice) (span_start 5 voice) (2 * stave_first (voice_dict voice)) (toneWord (voice_dict voice) (0 + 0) 0) fun x => 2 ^ (0 + 0) * voiceJet voice x 0 0 / voice_unit voice
    simp only [tally, axes, ties, eq]
    --> ⊢ Encloses base (duet_total base gain voice d (grade_floor e r t) (grade_after e r t) (grade_need r) (grade_roof e r t) t w n (A k)) …
    refine (isBase_form _).read <|
      (h.tallies_total hd (chords k lt).sorted sings (canTally_form _)).congr ?_
    --> ⊢ 2 ^ 61 / ↑(tally_gain (fourth_form f n)) * duetSum (grade_floor e r t) (grade_after e r t) (grade_need r) (grade_roof e r t) (fun x1 x2 => 2 ^ (0 + 0) * voiceJet voice x1 0 0 / voice_unit voice * (2 ^ (0 + 0) * voiceJet voice x2 0 0 / voice_unit voice)) ↑(chord t w n (A k)) = … / duet_unit voice gain 0
    rw [← h.duet_eq_duetSum hd (slots_chord ▸ tops) fun ne =>
      (h.toneWord_ne_zero hd.hasTones).1 (sings.found (left_ne_zero_of_mul ne)),
      fourthDuet, notes, ← dict, div_eq_inv_mul (duet ..), ← duet_mul, ← duet_mul, duet_unit]
    --> ⊢ (duet (noteRank (d / 2)) (noteTerms d) (↑(chord t w n (A k))) r fun x1 x2 => … * (… * …)) = duet (noteRank e) (noteTerms d) (↑(chord t w n (A k))) r fun x1 x2 => (↑gain * voice_unit voice ^ 2 / 2 ^ (61 + 0))⁻¹ * ((fun μ => voiceJet (2 * f + 6 + coarse) μ 0 0) x1 * (fun μ => voiceJet (2 * f + 6 + coarse) μ 0 0) x2)
    congr! 3
    --> x✝¹ x✝ : Multiset ℕ
    --> ⊢ … * (2 ^ (0 + 0) * voiceJet voice x✝¹ 0 0 / voice_unit voice * (2 ^ (0 + 0) * voiceJet voice x✝ 0 0 / voice_unit voice)) = … * (… x✝¹ * … x✝)
    push_cast
    --> ⊢ … * (2 ^ 0 * voiceJet voice x✝¹ 0 0 / voice_unit voice * (2 ^ 0 * voiceJet voice x✝ 0 0 / voice_unit voice)) = (↑gain * voice_unit voice ^ 2 / 2 ^ 61)⁻¹ * (voiceJet (2 * f + 6 + coarse) x✝¹ 0 0 * voiceJet (2 * f + 6 + coarse) x✝ 0 0)
    ring
  rw [fourth_unit, duet_unit, unit, ← duet_unit, mul_assoc]
  --> ⊢ … ≤ 6 * (duet_unit voice (tally_gain (fourth_form f n)) 0 ^ 2 * …)
  gcongr
  --> ⊢ (chosenSum (motif_rarest e t w n) grades …) ≤ … * …
  simp only [chosenSum, mul_sum (range grades), mul_sum (range (_ - _))]
  --> ⊢ ∑ x ∈ range (grades - 1), ∑ x_1 ∈ range grades, grade_chance (motif_rarest e t w n) (x + 1) x_1 * ∑ k ∈ range count, fourthDuet f coarse (↑(chord t w n (A k))) (x + 1) * fourthDuet f coarse (↑(chord t w n (A k))) x_1 / lineWeight ↑(chord t w n (A k)) ≤ ∑ x ∈ range (grades - 1), ∑ i ∈ range grades, … * if x = 0 ∨ i ≠ 1 then both (x + 1) i else 0
  refine sum_le_sum fun r _ => sum_le_sum fun s _ => ?_
  --> r : ℕ;  x✝¹ : r ∈ range (grades - 1);  s : ℕ;  x✝ : s ∈ range grades
  --> ⊢ grade_chance (motif_rarest e t w n) (r + 1) s * ∑ k ∈ range count, fourthDuet f coarse (↑(chord t w n (A k))) (r + 1) * fourthDuet f coarse (↑(chord t w n (A k))) s / lineWeight ↑(chord t w n (A k)) ≤ … * if r = 0 ∨ s ≠ 1 then both (r + 1) s else 0
  split_ifs with chance
  swap
  --> chance : ¬(r = 0 ∨ s ≠ 1)
  --> ⊢ grade_chance (motif_rarest e t w n) (r + 1) s * ∑ k ∈ range count, fourthDuet f coarse (↑(chord t w n (A k))) (r + 1) * fourthDuet f coarse (↑(chord t w n (A k))) s / lineWeight ↑(chord t w n (A k)) ≤ duet_unit voice (tally_gain (fourth_form f n)) 0 ^ 2 * 0
  · simp [grade_chance, not_or.1 chance |>.imp_right not_not.1]
  --> chance : r = 0 ∨ s ≠ 1  ⊢ … ≤ … * both (r + 1) s
  rw [mul_left_comm]
  --> ⊢ … ≤ grade_chance rarest (r + 1) s * (… * ∑ k ∈ range count, weight k * tally_product base (tally (r + 1) k) (tally s k))
  refine mul_le_mul_of_nonneg_left
    ((sum_le_sum fun k lt => ?_).trans (mul_sum ..).ge) grade_chance_nonneg
  --> k : ℕ;  lt : k ∈ range count  ⊢ … ≤ … * (weight k * …)
  rw [mem_range] at lt
  --> lt : k < count
  simp only [weight, axes, ties, eq]
  --> ⊢ … ≤ … * (↑(mask_factorial (motif_ties t w n) (A k)) * …)
  grw [← (encloses lt _).mul_le (encloses lt _), (chords k lt).weight, div_inv_eq_mul]
  --> ⊢ … * … ≤ duet_unit voice (tally_gain (fourth_form f n)) 0 ^ 2 * (↑(mask_factorial (motif_ties t w n) (A k)) * (fourthDuet f coarse (↑(chord t w n (A k))) (r + 1) / duet_unit voice gain 0 * (fourthDuet f coarse (↑(chord t w n (A k))) s / duet_unit voice gain 0)))
  exact le_of_eq (by change _ = duet_unit voice gain 0 ^ 2 * _; /-> ⊢ … = duet_unit voice gain 0 ^ 2 * … -/ field_simp)

/-- Either of them bounds what a motif adds. -/
theorem fourthBlock_le (tops : Tops (fourthDict f / 2) t (motif t w n)) :
    fourthBlock f (motif t w n) ≤ fourth_block f (fourthDict f / 2) t w n := by
  obtain ⟨hd, even⟩ := h.noted hf
  --> hd : IsNoted (fourthDict f);  even : fourthDict f % 2 = 0
  have within := h.within hf
  --> within : Within (noteTerms (fourthDict f)) (fourthPoly f)
  unfold fourth_block
  --> ⊢ fourthBlock f ↑(motif t w n) ≤ have count := mask_block (motif_ties t w n) n; have grades := motif_grades (fourthDict f / 2) t w n 1 duet_room; have crude := fourth_chords f 1 1 grades t w n; if crude < fourth_threshold f * ↑count then crude else fourth_chords f 0 count grades t w n
  extract_lets count grades crude
  --> count grades : ℕ;  crude : ℝ  ⊢ fourthBlock f ↑(motif t w n) ≤ …
  trans 6 * chosenSum (motif_rarest (fourthDict f / 2) t w n) grades fun r s =>
    ∑ μ ∈ pairs.block (patternOf (motif t w n)),
      fourthDuet f 0 μ r * fourthDuet f 0 μ s / lineWeight μ
  --> ⊢ fourthBlock f ↑(motif t w n) ≤ 6 * chosenSum (motif_rarest (fourthDict f / 2) t w n) grades fun r s => ∑ μ ∈ pairs.block (patternOf ↑(motif t w n)), fourthDuet f 0 μ r * fourthDuet f 0 μ s / lineWeight μ
  · simp only [div_eq_inv_mul, ← sum_chosenSum, mul_sum, h.fourthDuet_zero hf]
    --> ⊢ fourthBlock f ↑(motif t w n) ≤ ∑ i ∈ …, 6 * ((lineWeight i)⁻¹ * chosenSum (motif_rarest (fourthDict f / 2) t w n) grades fun x1 x2 => duet (noteRank (fourthDict f / 2)) (noteTerms (fourthDict f)) i x1 (jets (fourthPoly f) (fourthPoly f)) * duet (noteRank (fourthDict f / 2)) (noteTerms (fourthDict f)) i x2 (jets (fourthPoly f) (fourthPoly f)))
    refine sum_le_sum fun μ eq => le_of_eq ?_
    --> μ : Multiset ℕ;  eq : μ ∈ pairs.block (patternOf ↑(motif t w n))
    --> ⊢ (chordSum (noteRank (fourthDict f / 2)) (noteTerms (fourthDict f)) μ fun x => fourthPoly f) / lineWeight μ = 6 * ((lineWeight μ)⁻¹ * chosenSum … grades fun x1 x2 => duet (noteRank (fourthDict f / 2)) (noteTerms (fourthDict f)) μ x1 … * duet (noteRank (fourthDict f / 2)) (noteTerms (fourthDict f)) μ x2 …)
    rw [mem_block_patternOf] at eq
    --> eq : slots μ = ↑(motif t w n)
    rw [chordSum, (h.fewGrades hd even tops eq le_rfl).pairedSum_eq within within within within,
      h.motif_rarest_eq hd tops eq]
    ring
  --> ⊢ (6 * chosenSum (motif_rarest (fourthDict f / 2) t w n) grades fun r s => ∑ μ ∈ pairs.block (patternOf ↑(motif t w n)), fourthDuet f 0 μ r * fourthDuet f 0 μ s / lineWeight μ) ≤ …
  split_ifs
  --> h✝ : crude < fourth_threshold f * ↑count  ⊢ … ≤ crude
  · refine .trans ?_ (h.le_fourth_chords hf tops one_lt_two (fun _ _ => isChord_zero) fun _ => rfl)
    --> ⊢ … ≤ 6 * chosenSum (motif_rarest (fourthDict f / 2) t w n) grades fun r s => ∑ k ∈ range 1, fourthDuet f 1 (↑(chord t w n 0)) r * fourthDuet f 1 (↑(chord t w n 0)) s / lineWeight ↑(chord t w n 0)
    refine mul_le_mul_of_nonneg_left (chosenSum_mono fun r s => ?_) (by simp)
    --> r s : ℕ
    --> ⊢ ∑ μ ∈ pairs.block (patternOf ↑(motif t w n)), fourthDuet f 0 μ r * fourthDuet f 0 μ s / lineWeight μ ≤ ∑ k ∈ range 1, fourthDuet f 1 (↑(chord t w n 0)) r * fourthDuet f 1 (↑(chord t w n 0)) s / lineWeight ↑(chord t w n 0)
    simp only [h.fourthDuet_zero hf, sum_range_one, chord, withAxes_zero]
    --> ⊢ ∑ x ∈ …, duet (noteRank (fourthDict f / 2)) (noteTerms (fourthDict f)) x r (jets (fourthPoly f) (fourthPoly f)) * duet (noteRank (fourthDict f / 2)) (noteTerms (fourthDict f)) x s (jets (fourthPoly f) (fourthPoly f)) / lineWeight x ≤ fourthDuet f 1 (↑(motifPattern t w n)) r * fourthDuet f 1 (↑(motifPattern t w n)) s / lineWeight ↑(motifPattern t w n)
    exact pairs.sum_duet_le (by simp [noteRank])
      (fun ρ mem => (h.mem_terms (h.isNoted_succ hd even) _).2 <|
        h.levels_pattern hd ((h.mem_terms hd ρ).1 mem) even) within (h.majorant hf) _
  --> h✝ : ¬crude < fourth_threshold f * ↑count
  --> ⊢ (6 * chosenSum (motif_rarest (fourthDict f / 2) t w n) grades fun r s => ∑ μ ∈ pairs.block (patternOf ↑(motif t w n)), fourthDuet f 0 μ r * fourthDuet f 0 μ s / lineWeight μ) ≤ fourth_chords f 0 count grades t w n
  · simp only [sum_chords]
    --> ⊢ (6 * chosenSum … grades fun r s => ∑ k ∈ range (chordCount t w n), fourthDuet f 0 (↑(chord t w n (chordAxes t w n k))) r * fourthDuet f 0 (↑(chord t w n (chordAxes t w n k))) s / lineWeight ↑(chord t w n (chordAxes t w n k))) ≤ …
    exact h.le_fourth_chords hf tops two_pos (fun _ => isChord_axes) fun _ => rfl

/-- **The fourth moments.** -/
theorem fourth_le : mean ((fourthOf bendPoly f - C (fourth_centre f)) ^ 4) ≤ fourth_value f := by
  obtain ⟨hd, even⟩ := h.noted hf
  --> hd : IsNoted (fourthDict f);  even : fourthDict f % 2 = 0
  obtain ⟨-, centre, value⟩ := h.fourths f hf
  --> centre : ∀ g < fold_order (probe_fold (fourth_probe f)), mirror_sign (fourth_probe f) g ^ fourth_axis f * fourth_centre f = fourth_centre f
  --> value : voice_centred f 0 ^ 4 + ∑ a ∈ range 27, fourth_part a f ≤ fourth_value f
  have hu := (h.mirrors.folded f hf).1
  --> hu : fourth_probe f < union_count
  have all := h.hasSum_folded hu hd (c := fun g _ => mirror_sign (fourth_probe f) g ^ fourth_axis f)
    (fun _ => h.within hf) (fun _ _ => h.within hf) fun g hg _ => by
      --> g : ℕ;  hg : g < fold_order (probe_fold (fourth_probe f))
      --> ⊢ (inNotes (union_dict (fourth_probe f) / 2)) ((foldMap (probe_fold (fourth_probe f)) g) …) = mirror_sign (fourth_probe f) g ^ fourth_axis f • fourthPoly f
      rw [fourthPoly, ← map_smul, map_sub,
        h.mirrors.foldMap_fourthOf h.linearPart_symmetric (h.isSymmetric _) hf hg,
        smul_sub, smul_eq_C_mul (C _), ← C_mul, centre g hg, algHom_C, algebraMap_eq]
  -- The symmetries' signs drop out of a fourth power.
  have sign (g : Fin (fold_order (probe_fold (fourth_probe f)))) :
      (mirror_sign (fourth_probe f) g ^ fourth_axis f) ^ 4 = 1 := by
    rw [pow_right_comm, pow_mul _ 2 2, (h.mirrors.turn_coeff hu g.2).1, one_pow, one_pow]
  simp only [prod_const, card_range, sum_range, sign, one_mul, Fin.sum_const, nsmul_eq_mul] at all
  --> all : HasSum (fun μ => ↑(fold_order (probe_fold (fourth_probe f))) * (noteWeight (fourth_probe f) (slots μ) / lineWeight μ * chordSum (noteRank (union_dict (fourth_probe f) / 2)) (noteTerms (fourthDict f)) μ fun x => fourthPoly f)) (↑(fold_order (probe_fold (fourth_probe f))) * (mean ((fourthOf bendPoly f - C (fourth_centre f)) ^ 4) - mean (fourthOf bendPoly f - C (fourth_centre f)) ^ 4))
  rw [hasSum_mul_left_iff (mod_cast (h.mirrors.ends _ (h.mirrors.mirrors _ hu).1).1.ne')] at all
  --> all : HasSum (fun μ => … * …) …
  have root := h.jet_fourthPoly hf 0
  --> root : (jet 0) (fourthPoly f) = if 0 < levels (fourthDict f) 0 then voice_centred f (noteFind (fourthDict f) 0) else 0
  rw [jet_zero, fourthPoly, h.mean_inNotes, ite_eq_left (h.levels_zero hd), noteFind_zero] at root
  -- Only the motifs that the trees reach add anything.
  --> root : mean (fourthOf bendPoly f - C (fourth_centre f)) = voice_centred f 0
  have needed (r) (ne : noteWeight (fourth_probe f) r * fourthBlock f r ≠ 0) :
      IsNeeded (fourthDict f) r := by
    obtain ⟨μ, mem, ne⟩ := exists_ne_zero_of_sum_ne_zero (right_ne_zero_of_mul ne)
    --> μ : Multiset ℕ;  mem : μ ∈ pairs.block (patternOf r)
    --> ne : (chordSum (noteRank (fourthDict f / 2)) (noteTerms (fourthDict f)) μ fun x => fourthPoly f) / lineWeight μ ≠ 0
    exact mem_block_patternOf.1 mem ▸ not_imp_comm.1 (chordSum_eq_zero fun _ => h.within hf)
      (left_ne_zero_of_mul ne)
  grw [← value, ← root, ← sub_le_iff_le_add', ← (hasSum_blocks all).tsum_eq]
  --> ⊢ (∑' (b : Multiset ℕ), ∑ μ ∈ pairs.block (patternOf b), noteWeight (fourth_probe f) (slots μ) / lineWeight μ * chordSum (noteRank (union_dict (fourth_probe f) / 2)) (noteTerms (fourthDict f)) μ fun x => fourthPoly f) ≤ ∑ a ∈ range 27, fourth_part a f
  convert h.finsum_le_trees hd even (fourth_tree.eq_def f _) needed fun t w n tops => ?_ using 1
  --> ⊢ … = ∑ᶠ (r : Multiset ℕ), noteWeight (fourth_probe f) r * fourthBlock f r
  · rw [← tsum_eq_finsum (L := .unconditional _) (finite_needed.subset needed)]
    --> ⊢ … = ∑' (b : Multiset ℕ), noteWeight (fourth_probe f) b * fourthBlock f b
    refine tsum_congr fun r => (sum_congr rfl fun μ mem => ?_).trans (mul_sum ..).symm
    --> r μ : Multiset ℕ;  mem : μ ∈ pairs.block (patternOf r)
    --> ⊢ (… * …) = noteWeight (fourth_probe f) r * ((chordSum (noteRank (fourthDict f / 2)) (noteTerms (fourthDict f)) μ fun x => fourthPoly f) / lineWeight μ)
    rw [mem_block_patternOf.1 mem]
    --> ⊢ (noteWeight (fourth_probe f) r / lineWeight μ * …) = …
    ring
  --> ⊢ ∑ a ∈ range 27, fourth_part a f = ∑ t ∈ range (note_slots (fourthDict f / 2) + 1), fourth_tree f (fourthDict f / 2) t 0 1 t (min t 1) (2 * duet_room)
  · exact sum_range_strides 26 fun t => fourth_tree f _ t 0 1 t (min t 1) _
  --> t w n : ℕ;  tops : Tops (fourthDict f / 2) t ↑(motif t w n)
  --> ⊢ noteWeight (fourth_probe f) ↑(motif t w n) * fourthBlock f ↑(motif t w n) ≤ (fun weight => if weight = 0 then 0 else weight * fourth_block f (fourthDict f / 2) t w n) (motif_weight (fourthDict f / 2) (probe_fold (fourth_probe f)) t w n)
  dsimp only
  --> ⊢ … ≤ if motif_weight (fourthDict f / 2) (probe_fold (fourth_probe f)) t w n = 0 then 0 else motif_weight (fourthDict f / 2) (probe_fold (fourth_probe f)) t w n * …
  rw [ite_eq_right_iff.2 fun zero => by rw [zero, zero_mul], h.motif_weight_eq hu hd tops]
  --> ⊢ … ≤ noteWeight (fourth_probe f) ↑(motif t w n) * …
  exact mul_le_mul_of_nonneg_left (h.fourthBlock_le hf tops) leadShare_nonneg

end FourthFacts

end Jellium.Flow

end Flow.FourthFacts

section Flow.ChordFacts

/-! # The chords of the probe of order 4

The data list the motifs that we need, and the certificate checks that none is missing. This probe's
voices are polynomials in two tilts, so each split of a chord serves many Taylor coefficients.

Below, `p` is the number of a motif, and `i` that of a chord. A duet has the grade `r`, and its
Taylor coefficients have the orders `k` and `l`. -/

open Numerics Finset MvPolynomial

namespace Jellium.Flow

variable {S B a b i k l n p r t w axes base ratio under low after need top bound last voice : ℕ}
  {α β μ : Multiset ℕ} {c : Multiset ℕ → ℕ → ℕ → ℝ}

/-- The assertions about the motifs. -/
structure ChordFacts : Prop extends VoiceFacts where
  motifs : ∀ p < motif_count, motif_find (motif_keyed p) = p ∧
    motif_top p ≤ note_slots chord_notes ∧
    (if motif_length p = 0 then motif_top p = 0 else 0 < motif_top p) ∧
    ∀ k < mask_block (motif_tied p) (motif_length p), chord_motif (motif_start p + k) = p
  complete : ∀ t < note_slots chord_notes + 1, motif_tree t 0 1 t (min t 1) (2 * duet_room) = 0

/-! ## The list -/

/-- Motif `p`. -/
abbrev listedMotif (p : ℕ) : Multiset ℕ := motif (motif_top p) (motif_word p) (motif_length p)

/-- The axes of chord `i`. -/
noncomputable def listedAxes (i : ℕ) : ℕ :=
  letI p := chord_motif i
  chord_axes (motif_tied p) (motif_start (p + 1) - motif_start p) (i - motif_start p)
    (motif_length p)

/-- That chord. -/
noncomputable abbrev listedChord (i : ℕ) : Multiset ℕ :=
  letI p := chord_motif i
  chord (motif_top p) (motif_word p) (motif_length p) (listedAxes i)

theorem motif_start_succ : motif_start (p + 1) =
    motif_start p + chordCount (motif_top p) (motif_word p) (motif_length p) := by
  rw [motif_start]
  --> ⊢ (if p + 1 = 0 then 0 else motif_start (p + 1 - 1) + mask_block (motif_tied (p + 1 - 1)) (motif_length (p + 1 - 1))) = …
  rfl

theorem motif_start_mono : Monotone motif_start :=
  monotone_nat_of_le_succ fun _ => motif_start_succ ▸ le_self_add

namespace ChordFacts

variable (h : ChordFacts)
include h

theorem deep_even : tone_deep % 2 = 0 := (h.unions _ h.probe.1).2.2.1

theorem tops (hp : p < motif_count) : Tops (tone_deep / 2) (motif_top p) (listedMotif p) :=
  tops_motif (h.motifs p hp).2.1 (by grind only [(h.motifs p hp).2.2.1])

theorem listedAxes_eq (hp : p < motif_count)
    (hk : k < chordCount (motif_top p) (motif_word p) (motif_length p)) :
    chord_motif (motif_start p + k) = p ∧ listedAxes (motif_start p + k) =
      chordAxes (motif_top p) (motif_word p) (motif_length p) k := by
  simp [listedAxes, (h.motifs p hp).2.2.2 k hk, motif_start_succ, motif_tied]

/-- The chords are numbered motif by motif. -/
theorem of_between (le : a ≤ b) (hb : b ≤ motif_count)
    (mem : i ∈ Ico (motif_start a) (motif_start b)) :
    letI p := chord_motif i
    p ∈ Ico a b ∧ IsChord (motif_top p) (motif_word p) (motif_length p) (listedAxes i) := by
  simp only [mem_Ico] at *
  --> mem : motif_start a ≤ i ∧ i < motif_start b  ⊢ (a ≤ chord_motif i ∧ chord_motif i < b) ∧ …
  induction b, le using Nat.le_induction with
  --> hb : a ≤ motif_count;  mem : motif_start a ≤ i ∧ i < motif_start a
  --> ⊢ (a ≤ chord_motif i ∧ chord_motif i < a) ∧ …
  | base => omega
  | succ b le ih =>
    --> ih : b ≤ motif_count → motif_start a ≤ i ∧ i < motif_start b → (a ≤ chord_motif i ∧ chord_motif i < b) ∧ IsChord (motif_top (chord_motif i)) (motif_word (chord_motif i)) (motif_length (chord_motif i)) (listedAxes i)
    --> hb : b + 1 ≤ motif_count;  mem : motif_start a ≤ i ∧ i < motif_start (b + 1)
    --> ⊢ (a ≤ chord_motif i ∧ chord_motif i < b + 1) ∧ …
    obtain lt | late := lt_or_ge i (motif_start b)
    --> lt : i < motif_start b
    · exact (ih (by omega) ⟨mem.1, lt⟩).imp_left (by omega)
    --> late : motif_start b ≤ i
    obtain ⟨k, rfl⟩ := exists_add_of_le late
    --> k : ℕ
    --> ih : b ≤ motif_count → motif_start a ≤ motif_start b + k ∧ motif_start b + k < motif_start b → (a ≤ chord_motif (motif_start b + k) ∧ chord_motif (motif_start b + k) < b) ∧ IsChord (motif_top (chord_motif (motif_start b + k))) (motif_word (chord_motif (motif_start b + k))) (motif_length (chord_motif (motif_start b + k))) (listedAxes (motif_start b + k))
    --> mem : motif_start a ≤ motif_start b + k ∧ motif_start b + k < motif_start (b + 1)
    --> late : motif_start b ≤ motif_start b + k
    --> ⊢ (a ≤ chord_motif (motif_start b + k) ∧ chord_motif (motif_start b + k) < b + 1) ∧ IsChord (motif_top (chord_motif (motif_start b + k))) (motif_word (chord_motif (motif_start b + k))) (motif_length (chord_motif (motif_start b + k))) (listedAxes (motif_start b + k))
    rw [motif_start_succ, add_lt_add_iff_left] at mem
    --> mem : motif_start a ≤ motif_start b + k ∧ k < chordCount (motif_top b) (motif_word b) (motif_length b)
    simp [h.listedAxes_eq hb mem.2, le, isChord_axes mem.2]

/-- No motif is listed twice, since the certificate can find each from its key. -/
theorem injOn_motif : Set.InjOn listedMotif (range motif_count) := by
  have key (p) : motif_keyed p = ((listedMotif p).map note_key).sum := by
    rw [listedMotif, motif_eq_map, ← Multiset.map_coe, Multiset.map_map]
    --> ⊢ motif_keyed p = (Multiset.map (note_key ∘ motif_slot (motif_top p) (motif_word p)) ↑(List.range (motif_length p))).sum
    rfl
  exact Set.LeftInvOn.injOn (f₁' := fun r => motif_find (r.map note_key).sum)
    fun p hp => (congrArg _ (key p).symm).trans (h.motifs p (mem_range.1 hp)).1

/-- The trees add up the weights of the missing motifs, and get zero. -/
theorem noteWeight_eq_zero {r} (needed : IsNeeded tone_deep r)
    (out : r ∉ (range motif_count).image listedMotif) : noteWeight probe_exact r = 0 := by
  classical
  let F (r) := if IsNeeded tone_deep r ∧ r ∉ (range motif_count).image listedMotif then
    noteWeight probe_exact r else 0
  have support (r) (ne : F r ≠ 0) := (ite_ne_right_iff.1 ne).1.1
  --> support : ∀ (r : Multiset ℕ), F r ≠ 0 → IsNeeded tone_deep r
  refine le_antisymm ?_ leadShare_nonneg
  --> ⊢ noteWeight probe_exact r ≤ 0
  calc _ = F r := (ite_eq_left ⟨needed, out⟩).symm
    _ ≤ _ :=
      single_le_finsum r (finite_needed.subset support) fun _ => ite_nonneg leadShare_nonneg le_rfl
    _ ≤ _ := h.finsum_le_trees h.deep h.deep_even motif_tree.eq_def support fun t w n tops => ?_
    _ = 0 := sum_eq_zero fun t lt => h.complete t (mem_range.1 lt)
  --> t w n : ℕ;  tops : Tops (tone_deep / 2) t ↑(motif t w n)  ⊢ F ↑(motif t w n) ≤ motif_missing t w n
  rw [motif_missing]
  --> ⊢ F ↑(motif t w n) ≤ if motif_find (motif_key t w n) < motif_count ∧ motif_top (motif_find (motif_key t w n)) = t ∧ motif_word (motif_find (motif_key t w n)) = w ∧ motif_length (motif_find (motif_key t w n)) = n then 0 else motif_weight chord_notes (probe_fold probe_exact) t w n
  split_ifs with listed
  --> listed : motif_find (motif_key t w n) < motif_count ∧ motif_top (motif_find (motif_key t w n)) = t ∧ motif_word (motif_find (motif_key t w n)) = w ∧ motif_length (motif_find (motif_key t w n)) = n
  --> ⊢ F ↑(motif t w n) ≤ 0
  · exact (ite_eq_right
      (·.2 <| mem_image.2 ⟨_, mem_range.2 listed.1, by simp only [listedMotif, listed]⟩)).le
  --> listed : ¬(motif_find (motif_key t w n) < motif_count ∧ motif_top (motif_find (motif_key t w n)) = t ∧ motif_word (motif_find (motif_key t w n)) = w ∧ motif_length (motif_find (motif_key t w n)) = n)
  --> ⊢ F ↑(motif t w n) ≤ motif_weight chord_notes (probe_fold probe_exact) t w n
  · exact (ite_le_sup ..).trans
      ((sup_of_le_left leadShare_nonneg).trans (h.motif_weight_eq h.probe.1 h.deep tops).symm).le

/-- **The list has all the chords that count.** -/
theorem hasSum_listed {F : Multiset ℕ → ℝ}
    (counts : ∀ μ, F μ ≠ 0 → IsNeeded tone_deep (slots μ) ∧ noteWeight probe_exact (slots μ) ≠ 0) :
    HasSum F (∑ i ∈ range (motif_start motif_count), F (listedChord i)) := by
  convert hasSum_sum_of_ne_finset_zero (L := .unconditional _) (f := F)
    (s := ((range motif_count).image listedMotif).biUnion (pairs.block <| patternOf ·))
    fun μ => not_imp_comm.1 fun ne => mem_biUnion.2 ⟨_, not_imp_comm.1
      (h.noteWeight_eq_zero (counts μ ne).1) (counts μ ne).2, mem_block_patternOf.2 rfl⟩ using 1
  --> ⊢ ∑ i ∈ range (motif_start motif_count), F (listedChord i) = ∑ b ∈ (image listedMotif (range motif_count)).biUnion fun x => pairs.block (patternOf x), F b
  rw [sum_fibres mem_block_patternOf, sum_image h.injOn_motif]
  --> ⊢ … = ∑ x ∈ range motif_count, ∑ i ∈ pairs.block (patternOf (listedMotif x)), F i
  refine .symm <| sum_range_induction _ (fun p => ∑ i ∈ range (motif_start p), F (listedChord i))
    (by simp [motif_start]) _ fun p hp => ?_
  --> p : ℕ;  hp : p < motif_count
  --> ⊢ ∑ i ∈ range (motif_start (p + 1)), F (listedChord i) = ∑ i ∈ range (motif_start p), F (listedChord i) + ∑ i ∈ pairs.block (patternOf (listedMotif p)), F i
  rw [motif_start_succ, sum_range_add, sum_chords]
  --> ⊢ ∑ x ∈ range (motif_start p), F (listedChord x) + ∑ x ∈ range (chordCount (motif_top p) (motif_word p) (motif_length p)), F (listedChord (motif_start p + x)) = … + ∑ k ∈ range (chordCount (motif_top p) (motif_word p) (motif_length p)), F ↑(chord (motif_top p) (motif_word p) (motif_length p) (chordAxes (motif_top p) (motif_word p) (motif_length p) k))
  exact congrArg _ (sum_congr rfl fun k hk => by
    --> k : ℕ;  hk : k ∈ range (chordCount (motif_top p) (motif_word p) (motif_length p))
    --> ⊢ F (listedChord (motif_start p + k)) = …
    simp only [listedChord, h.listedAxes_eq hp (mem_range.1 hk)])

theorem chord_term_eq (le : t ≤ note_slots chord_notes) :
    chord_term t w axes n = noteFind tone_deep (chord t w n axes) := by
  induction n generalizing t w axes with rw [chord_term]
  --> ⊢ (if 0 = 0 then 0 else note_step tone_deep (chord_term (t - w % t) (w / t) (axes / 2) (0 - 1)) (2 * (t - 1) + axes % 2)) = noteFind tone_deep ↑(chord t w 0 axes)
  | zero => exact noteFind_zero.symm
  | succ n ih =>
    --> ih : ∀ {t w axes : ℕ}, t ≤ note_slots chord_notes → chord_term t w axes n = noteFind tone_deep ↑(chord t w n axes)
    --> ⊢ (if n + 1 = 0 then 0 else note_step tone_deep (chord_term (t - w % t) (w / t) (axes / 2) (n + 1 - 1)) (2 * (t - 1) + axes % 2)) = noteFind tone_deep ↑(chord t w (n + 1) axes)
    rw [chord_succ, ← Multiset.cons_coe,
      ← h.step_eq h.deep (by grind only [h.deep.some, chord_notes]), ← ih (by omega)]
    --> ⊢ … = note_step tone_deep (chord_term (t - w % t) (w / t) (axes / 2) n) (2 * (t - 1) + axes % 2)
    rfl

end ChordFacts

/-! ## The Taylor coefficients of a duet -/

/-- The coefficient `(k, l)` of the product of two jets. -/
def jetProduct (c : Multiset ℕ → ℕ → ℕ → ℝ) (k l : ℕ) (α β : Multiset ℕ) : ℝ :=
  ∑ a ∈ range (k + 1), ∑ b ∈ range (l + 1), c α (k - a) (l - b) * c β a b

theorem jetProduct_comm (α β) : jetProduct c k l α β = jetProduct c k l β α := by
  refine (sum_flip _).symm.trans
    (sum_congr rfl fun a ha => (sum_flip _).symm.trans (sum_congr rfl fun b hb => ?_))
  --> a : ℕ;  ha : a ∈ range (k + 1);  b : ℕ;  hb : b ∈ range (l + 1)
  --> ⊢ c α (k - (k - a)) (l - (l - b)) * c β (k - a) (l - b) = c β (k - a) (l - b) * c α a b
  rw [mem_range_succ_iff] at ha hb
  --> ha : a ≤ k;  hb : b ≤ l
  rw [Nat.sub_sub_self ha, Nat.sub_sub_self hb, mul_comm]

/-- Each order of the tilts costs one of the monomials a level. -/
theorem of_jetProduct (found : ∀ {μ k l}, c μ k l ≠ 0 → k + l < levels tone_deep μ)
    (ne : jetProduct c k l α β ≠ 0) : 0 < levels tone_deep α ∧ 0 < levels tone_deep β ∧
    k + l + 2 ≤ levels tone_deep α + levels tone_deep β := by
  obtain ⟨a, -, ne⟩ := exists_ne_zero_of_sum_ne_zero ne
  --> a : ℕ;  ne : ∑ b ∈ range (l + 1), c α (k - a) (l - b) * c β a b ≠ 0
  obtain ⟨b, -, ne⟩ := exists_ne_zero_of_sum_ne_zero ne
  --> b : ℕ;  ne : c α (k - a) (l - b) * c β a b ≠ 0
  have := (mul_ne_zero_iff.1 ne).imp found found
  --> this : k - a + (l - b) < levels tone_deep α ∧ a + b < levels tone_deep β
  omega

/-- The first tone of a monomial. -/
noncomputable abbrev firstTone (μ : Multiset ℕ) : ℕ := toneWord tone_deep 0 0 μ % 0x400000

/-- Those of a split, in one number. -/
noncomputable def splitCode (α β : Multiset ℕ) : ℕ :=
  0x400000 * max (firstTone α) (firstTone β) + min (firstTone α) (firstTone β)

/-- What the certificate adds for the split with that code. -/
noncomputable def splitTally (base ratio gain S B low after need top k l code : ℕ) : ℕ :=
  letI word := split_word code
  if word < 0x1000000000000 * (k + l + 2 * need + 2) then 0 else
    split_orders base ratio S B low after need top k l word (gain * split_under word)

namespace VoiceFacts

variable (h : VoiceFacts)
include h

theorem hasTones (k l : ℕ) : HasTones tone_deep (k + l) l := ⟨h.deep, le_add_self, .inr rfl⟩

/-- The search returns split `k`, or else how far `k` lies beyond the last. -/
theorem chord_split_eq (some : toneWord tone_deep 0 0 α ≠ 0 ∧ toneWord tone_deep 0 0 β ≠ 0)
    (small : k < 0x100000000000) :
    letI X := toneWord tone_deep 0 0
    letI all := deals X bound (chord t w n axes) last α β
    chord_split bound t w axes last (X α) (X β) k n =
      all[k]?.elim (k - all.length) fun s => 0x100000000000 + splitCode s.1 s.2 := by
  induction n generalizing t w axes last α β k with rw [chord_split.eq_def]
  | zero => cases k <;> simp [chord, motifPattern, motif, withAxes, deals, splitCode, add_assoc]
  | succ n ih =>
    --> ih : ∀ {k t w axes last : ℕ} {α β : Multiset ℕ}, toneWord tone_deep 0 0 α ≠ 0 ∧ toneWord tone_deep 0 0 β ≠ 0 → k < 17592186044416 → chord_split bound t w axes last (toneWord tone_deep 0 0 α) (toneWord tone_deep 0 0 β) k n = (deals (toneWord tone_deep 0 0) bound (chord t w n axes) last α β)[k]?.elim (k - (deals (toneWord tone_deep 0 0) bound (chord t w n axes) last α β).length) fun s => 17592186044416 + splitCode s.1 s.2
    --> ⊢ (long)
    have skip (P) [Decidable P] (x) : (if P then 0 else x) ≤ bound ↔ P ∨ x ≤ bound := by grind only
    simp only [chord_hops, (h.areStaves h.deep.hasTones).step, h.toneWord_inj h.deep some,
      Nat.add_sub_cancel, n.add_one_ne_zero, false_or, ite_false, skip, chord_succ, deals]
    generalize 2 * (t - 1) + axes % 2 = v
    --> v : ℕ  ⊢ (long)
    generalize first : @ite (List (Multiset ℕ × Multiset ℕ)) (v = last ∨ _) (_) [] _ = L
    --> L : List (Multiset ℕ × Multiset ℕ)
    --> first : (if v = last ∨ toneWord tone_deep 0 0 (v ::ₘ α) ≤ bound then [] else deals (toneWord tone_deep 0 0) bound (chord (t - w % t) (w / t) n (axes / 2)) last (v ::ₘ α) β) = L
    --> ⊢ (long)
    rw [show @ite _ (v = last ∨ _) (_) k _ =
        L[k]?.elim (k - L.length) fun s => 0x100000000000 + splitCode s.1 s.2 by
      subst first
      --> ⊢ … = (if v = last ∨ toneWord tone_deep 0 0 (v ::ₘ α) ≤ bound then [] else deals (toneWord tone_deep 0 0) bound (chord (t - w % t) (w / t) n (axes / 2)) last (v ::ₘ α) β)[k]?.elim (k - (if v = last ∨ toneWord tone_deep 0 0 (v ::ₘ α) ≤ bound then [] else deals (toneWord tone_deep 0 0) bound (chord (t - w % t) (w / t) n (axes / 2)) last (v ::ₘ α) β).length) …
      split
      --> h✝ : v = last ∨ toneWord tone_deep 0 0 (v ::ₘ α) ≤ bound
      --> ⊢ k = [][k]?.elim (k - [].length) fun s => 17592186044416 + splitCode s.1 s.2
      exacts [rfl, by rw [ite_eq_right (by omega), ih (by omega) small]]]
    obtain lt | le := lt_or_ge k L.length
    --> lt : k < L.length  ⊢ (long)
    · simp [lt, List.getElem?_append_left]
    --> le : L.length ≤ k  ⊢ (long)
    simp only [List.getElem?_append_right le, List.getElem?_eq_none le, Option.elim_none,
      List.length_append, ← Nat.sub_sub, ((k.sub_le L.length).trans_lt small).not_ge, or_false]
    split
    --> h✝ : α = β ∨ toneWord tone_deep 0 0 (v ::ₘ β) ≤ bound
    --> ⊢ k - L.length = [][k - L.length]?.elim (k - L.length - [].length) fun s => 17592186044416 + splitCode s.1 s.2
    exacts [rfl, by rw [ite_eq_right (by tauto), ih (by omega) (by omega)]]

/-- A monomial's other tones follow its first. -/
theorem tone_eq (lt : k + l < levels tone_deep μ) :
    letI X := toneWord tone_deep (k + l) l μ
    X ≠ 0 ∧ firstTone μ + levels tone_deep μ * (k + l) + l = X % 0x400000 ∧
      tone_kept (chord_tones + X % 0x400000) = X := by
  have ne := (h.toneWord_ne_zero (h.hasTones k l)).2 lt
  --> ne : toneWord tone_deep (k + l) l μ ≠ 0
  obtain ⟨number, -, kept, -⟩ := h.of_toneWord (h.hasTones k l) ne
  --> number : tone_number tone_deep (noteFind tone_deep μ) (k + l) l = toneWord tone_deep (k + l) l μ % 4194304
  --> kept : tone_kept (span_start 3 tone_deep + toneWord tone_deep (k + l) l μ % 4194304) = toneWord tone_deep (k + l) l μ
  refine ⟨ne, ?_, kept⟩
  --> ⊢ firstTone μ + levels tone_deep μ * (k + l) + l = toneWord tone_deep (k + l) l μ % 4194304
  rw [← number, firstTone,
    ← (h.of_toneWord h.deep.hasTones ((h.toneWord_ne_zero h.deep.hasTones).2 lt.pos)).1]
  --> ⊢ tone_number tone_deep (noteFind tone_deep μ) 0 0 + levels tone_deep μ * (k + l) + l = tone_number tone_deep (noteFind tone_deep μ) (k + l) l
  simp [tone_number]

variable (sings : ∀ k l, Sings base S B chord_hops (toneWord tone_deep (k + l) l) (c · k l))
include sings

theorem lt_of_sings (ne : c μ k l ≠ 0) : k + l < levels tone_deep μ :=
  (h.toneWord_ne_zero (h.hasTones k l)).1 ((sings k l).found ne)

variable (plain : need = 0 → low = 0 ∧ top ≤ after)
include plain

/-- **One split.** Each line takes a level from both of its monomials. -/
theorem tallies_orders {word} (can : CanTally base ratio under)
    (levels_eq : word / 0x100000000000 % 16 = levels tone_deep α ∧
      word / 0x1000000000000 = levels tone_deep α + levels tone_deep β)
    (tones_eq : word % 0x400000 = firstTone α ∧ word / 0x400000 % 0x400000 = firstTone β) :
    Tallies base ratio (if word < 0x1000000000000 * (k + l + 2 * need + 2) then 0 else
      split_orders base ratio S B low after need top k l word under)
      (2 ^ 62 / under * admitted low after need top fun ρ => jetProduct c k l (α + ρ) (β + ρ)) := by
  have fits {α ρ k l} (ne : c (α + ρ) k l ≠ 0) :=
    (h.lt_of_sings sings ne).trans_le (h.levels_add h.deep α ρ)
  --> fits : ∀ {α ρ : Multiset ℕ} {k l : ℕ}, c (α + ρ) k l ≠ 0 → k + l < levels tone_deep α - ρ.card
  let A (s : ℕ × ℕ) :=
    admitted low after need top fun ρ => c (α + ρ) (k - s.1) (l - s.2) * c (β + ρ) s.1 s.2
  have room {s} (ne : A s ≠ 0) :
      k - s.1 + (l - s.2) + need < levels tone_deep α ∧ s.1 + s.2 + need < levels tone_deep β := by
    obtain ⟨ρ, ⟨-, many, -⟩, ne⟩ := exists_admitted ne
    --> ρ : Multiset ℕ;  ne : c (α + ρ) (k - s.1) (l - s.2) * c (β + ρ) s.1 s.2 ≠ 0
    --> many : need ≤ Multiset.countP (fun x => low ≤ x) (slots ρ)
    grw [Multiset.countP_le_card, Multiset.card_map] at many
    --> many : need ≤ ρ.card
    have := (mul_ne_zero_iff.1 ne).imp fits fits
    --> this : k - s.1 + (l - s.2) < levels tone_deep α - ρ.card ∧ s.1 + s.2 < levels tone_deep β - ρ.card
    omega
  rw [show admitted .. = ∑ s ∈ range (k + 1) ×ˢ range (l + 1), A s by
    simp only [A, admitted, jetProduct, ← sum_product', mul_sum, ite_sum_zero]
    --> ⊢ (∑ᶠ (ρ : Multiset ℕ), ∑ x ∈ range (k + 1) ×ˢ range (l + 1), if Admits low after need top (slots ρ) then lineWeight ρ * (c (α + ρ) (k - x.1) (l - x.2) * c (β + ρ) x.1 x.2) else 0) = ∑ s ∈ range (k + 1) ×ˢ range (l + 1), ∑ᶠ (ρ : Multiset ℕ), if Admits low after need top (slots ρ) then lineWeight ρ * (c (α + ρ) (k - s.1) (l - s.2) * c (β + ρ) s.1 s.2) else 0
    exact finsum_sum_comm _ _ fun s _ => ((sings s.1 s.2).add β).staves.finite.subset fun ρ ne =>
      (sings _ _).found (right_ne_zero_of_mul (right_ne_zero_of_mul (ite_ne_right_iff.1 ne).2))]
  --> ⊢ Tallies base ratio … (2 ^ 62 / ↑under * ∑ s ∈ range (k + 1) ×ˢ range (l + 1), A s)
  refine .skip (fun _ =>
    mul_eq_zero_of_right _ (sum_eq_zero fun s _ => not_imp_comm.1 room (by omega))) fun enough => ?_
  --> enough : ¬word < 281474976710656 * (k + l + 2 * need + 2)
  --> ⊢ Tallies base ratio (split_orders base ratio S B low after need top k l word under) …
  simp -zeta only [split_orders.eq_def, levels_eq, tones_eq]
  extract_lets n a b x y lines ends tones order skipped
  --> n a b x y : ℕ;  lines ends : ℕ → ℕ → ℕ;  tones : ℕ → ℕ → ℕ → ℕ;  order : ℕ → ℕ;  skipped : ℕ
  --> ⊢ Tallies base ratio (if b = 1 then ends x y else ∑ u ∈ range (b * min (b - need) (n + 1) - skipped), order (skipped + u)) …
  have hb : levels tone_deep β = b := by omega
  -- One pair of orders.
  have each {k l k' l'} (hα : k + l < a) (hβ : k' + l' < b) (total : k + l + (k' + l') = n) :
      Tallies base ratio (tones (firstTone α + a * (k + l) + l) (y + b * (k' + l') + l') (k' + l'))
        (2 ^ 62 / under *
          admitted low after need top fun ρ => c (α + ρ) k l * c (β + ρ) k' l') := by
    rw [← hb] at hβ ⊢
    --> hβ : k' + l' < levels tone_deep β
    --> ⊢ Tallies base ratio (tones (firstTone α + a * (k + l) + l) (y + levels tone_deep β * (k' + l') + l') (k' + l')) …
    simp only [tones, ends, lines, a, y, h.tone_eq hα, h.tone_eq hβ]
    refine (sings k l).tallies_admitted (sings k' l') can ⟨(h.tone_eq hα).1, (h.tone_eq hβ).1⟩ ?_
    have same :
        (if need = 0 then 0 else low) = low ∧ (if need = 0 then min top after else top) = top := by
      split <;> omega
    rw [same.1]
    split_ifs with _ short rough
    --> _ : k' + l' + 1 < b ∧ n + 1 < levels tone_deep α + (k' + l')
    --> short : min (toneWord tone_deep (k + l) l α) (toneWord tone_deep (k' + l') l' β) / 18014398509481984 ≤ low
    --> ⊢ 0 = duet_lines base ratio S B chord_hops low after need top 0 under (toneWord tone_deep (k + l) l α) (toneWord tone_deep (k' + l') l' β) duet_room ∨ 0 = 0 ∧ (min (toneWord tone_deep (k + l) l α) (toneWord tone_deep (k' + l') l' β) / 18014398509481984 ≤ low ∨ ∀ (v : ℕ) (ρ : Multiset ℕ), c (α + v ::ₘ ρ) k l * c (β + v ::ₘ ρ) k' l' = 0)
    · exact .inr ⟨rfl, .inl short⟩
    --> _ : k' + l' + 1 < b ∧ n + 1 < levels tone_deep α + (k' + l')
    --> short : ¬min (toneWord tone_deep (k + l) l α) (toneWord tone_deep (k' + l') l' β) / 18014398509481984 ≤ low
    --> rough : base = 35184372088832 ∧ need < 2  ⊢ (long)
    · rw [duet_lines]
      simp only [same, rough, and_self, ite_true, true_or]
    --> _ : k' + l' + 1 < b ∧ n + 1 < levels tone_deep α + (k' + l')
    --> short : ¬min (toneWord tone_deep (k + l) l α) (toneWord tone_deep (k' + l') l' β) / 18014398509481984 ≤ low
    --> rough : ¬(base = 35184372088832 ∧ need < 2)  ⊢ (long)
    · exact .inl rfl
    --> _ : ¬(k' + l' + 1 < b ∧ n + 1 < levels tone_deep α + (k' + l'))
    --> ⊢ 0 = duet_lines base ratio S B chord_hops low after need top 0 under (toneWord tone_deep (k + l) l α) (toneWord tone_deep (k' + l') l' β) duet_room ∨ 0 = 0 ∧ (min (toneWord tone_deep (k + l) l α) (toneWord tone_deep (k' + l') l' β) / 18014398509481984 ≤ low ∨ ∀ (v : ℕ) (ρ : Multiset ℕ), c (α + v ::ₘ ρ) k l * c (β + v ::ₘ ρ) k' l' = 0)
    refine .inr ⟨rfl, .inr fun v ρ => by_contra fun ne => ?_⟩
    --> v : ℕ;  ρ : Multiset ℕ;  ne : ¬c (α + v ::ₘ ρ) k l * c (β + v ::ₘ ρ) k' l' = 0  ⊢ False
    have := (mul_ne_zero_iff.1 ne).imp fits fits
    --> this : k + l < levels tone_deep α - (v ::ₘ ρ).card ∧ k' + l' < levels tone_deep β - (v ::ₘ ρ).card
    rw [Multiset.card_cons] at this
    --> this : k + l < levels tone_deep α - (ρ.card + 1) ∧ k' + l' < levels tone_deep β - (ρ.card + 1)
    omega
  rw [ite_eq_right_iff.2 fun one => ?_]
  swap
  --> one : b = 1  ⊢ ends x y = ∑ u ∈ range (b * min (b - need) (n + 1) - skipped), order (skipped + u)
  · have : skipped = 0 := mul_eq_zero_of_right _ (by omega)
    cases need <;> simp [one, this, order, tones, ends]
  -- The loop takes the orders of the second monomial by their sum.
  --> ⊢ Tallies base ratio (∑ u ∈ …, order (skipped + u)) …
  let I := {s ∈ range (min (b - need) (n + 1) - (n + need + 1 - a)) ×ˢ range b |
    letI j := n + need + 1 - a + s.1
    s.2 ≤ j ∧ s.2 ≤ l ∧ j ≤ k + s.2}
  rw [← sum_of_injOn (s := I) (fun s => (n + need + 1 - a + s.1 - s.2, s.2)) (g := A)
    (by simp [I, Set.InjOn]; omega) (by simp [I, Set.MapsTo]; /-> ⊢ ∀ (a_1 b_1 : ℕ), a_1 < min (b - need) (n + 1) - (n + need + 1 - a) → b_1 < b → b_1 ≤ n + need + 1 - a + a_1 → b_1 ≤ l → n + need + 1 - a + a_1 ≤ k + b_1 → n + need + 1 - a + a_1 ≤ k + b_1 ∧ b_1 ≤ l -/ omega)
    (fun s mem => not_imp_comm.1 fun ne => ⟨(s.1 + s.2 - (n + need + 1 - a), s.2), by
      --> s : ℕ × ℕ;  mem : s ∈ range (k + 1) ×ˢ range (l + 1);  ne : ¬A s = 0
      --> ⊢ (s.1 + s.2 - (n + need + 1 - a), s.2) ∈ ↑I ∧ (fun s => (n + need + 1 - a + s.1 - s.2, s.2)) (s.1 + s.2 - (n + need + 1 - a), s.2) = s
      have := room ne; simp [I, Prod.ext_iff] at mem ⊢; omega⟩) fun _ _ => rfl,
    mul_sum, sum_filter, sum_product, ← Nat.mul_sub, sum_range_mul]
  --> ⊢ Tallies base ratio (∑ s ∈ range (min (b - need) (n + 1) - (n + need + 1 - a)), ∑ c ∈ range b, order (skipped + (b * s + c))) (∑ x ∈ range (min (b - need) (n + 1) - (n + need + 1 - a)), ∑ y ∈ range b, if (x, y).2 ≤ n + need + 1 - a + (x, y).1 ∧ (x, y).2 ≤ l ∧ n + need + 1 - a + (x, y).1 ≤ k + (x, y).2 then 2 ^ 62 / ↑under * A (n + need + 1 - a + (x, y).1 - (x, y).2, (x, y).2) else 0)
  refine .sum fun j hj => .sum fun i hi => ?_
  --> j : ℕ;  hj : j ∈ range (min (b - need) (n + 1) - (n + need + 1 - a));  i : ℕ;  hi : i ∈ range b
  --> ⊢ Tallies base ratio (order (skipped + (b * j + i))) (if (j, i).2 ≤ n + need + 1 - a + (j, i).1 ∧ (j, i).2 ≤ l ∧ n + need + 1 - a + (j, i).1 ≤ k + (j, i).2 then 2 ^ 62 / ↑under * A (n + need + 1 - a + (j, i).1 - (j, i).2, (j, i).2) else 0)
  rw [mem_range] at hi hj
  --> hj : j < min (b - need) (n + 1) - (n + need + 1 - a);  hi : i < b
  rw [← add_assoc, ← mul_add]
  --> ⊢ Tallies base ratio (order (b * (n + need + 1 - a + j) + i)) …
  generalize total : n + need + 1 - a + j = j
  --> hj : j✝ < min (b - need) (n + 1) - (n + need + 1 - a);  total : n + need + 1 - a + j✝ = j
  --> ⊢ Tallies base ratio (order (b * j + i)) (if (j✝, i).2 ≤ j ∧ (j✝, i).2 ≤ l ∧ j ≤ k + (j✝, i).2 then 2 ^ 62 / ↑under * A (j - (j✝, i).2, (j✝, i).2) else 0)
  simp only [order, Nat.mul_add_div hi.pos, Nat.div_eq_of_lt hi, Nat.mul_add_mod_self_left,
    Nat.mod_eq_of_lt hi, add_zero]
  --> ⊢ Tallies base ratio (if i ≤ j ∧ i ≤ l ∧ j ≤ k + i then tones (x - (a * j + i)) (y + (b * j + i)) j else 0) (if i ≤ j ∧ i ≤ l ∧ j ≤ k + i then 2 ^ 62 / ↑under * A (j - i, i) else 0)
  split_ifs with valid
  swap
  --> valid : ¬(i ≤ j ∧ i ≤ l ∧ j ≤ k + i)  ⊢ Tallies base ratio 0 0
  · exact .zero rfl
  --> valid : i ≤ j ∧ i ≤ l ∧ j ≤ k + i
  --> ⊢ Tallies base ratio (tones (x - (a * j + i)) (y + (b * j + i)) j) (2 ^ 62 / ↑under * A (j - i, i))
  have := @each (k - (j - i)) (l - i) (j - i) i (by omega) (by omega) (by omega)
  --> this : Tallies base ratio (tones (firstTone α + a * (k - (j - i) + (l - i)) + (l - i)) (y + b * (j - i + i) + i) (j - i + i)) (2 ^ 62 / ↑under * admitted low after need top fun ρ => c (α + ρ) (k - (j - i)) (l - i) * c (β + ρ) (j - i) i)
  rw [Nat.sub_add_cancel valid.1, show k - (j - i) + (l - i) = n - j by omega, Nat.mul_sub] at this
  --> this : Tallies base ratio (tones (firstTone α + (a * n - a * j) + (l - i)) (y + b * j + i) j) …
  have le := Nat.mul_le_mul_left a (show j ≤ n by omega)
  --> le : a * j ≤ a * n
  convert this using 2 <;> omega

/-- The code of a split has all that this needs. -/
theorem tallies_split (can : CanTally base ratio (under * splitUnder tone_deep α β))
    (some : toneWord tone_deep 0 0 α ≠ 0 ∧ toneWord tone_deep 0 0 β ≠ 0) :
    Tallies base ratio (splitTally base ratio under S B low after need top k l (splitCode α β))
      (2 ^ 62 / (under * splitUnder tone_deep α β : ℕ) *
        admitted low after need top fun ρ => jetProduct c k l (α + ρ) (β + ρ)) := by
  wlog le : firstTone α ≤ firstTone β generalizing α β
  --> this : ∀ {α β : Multiset ℕ}, CanTally base ratio (under * splitUnder tone_deep α β) → toneWord tone_deep 0 0 α ≠ 0 ∧ toneWord tone_deep 0 0 β ≠ 0 → firstTone α ≤ firstTone β → Tallies base ratio (splitTally base ratio under S B low after need top k l (splitCode α β)) (2 ^ 62 / ↑(under * splitUnder tone_deep α β) * admitted low after need top fun ρ => jetProduct c k l (α + ρ) (β + ρ))
  --> le : ¬firstTone α ≤ firstTone β
  · have same : splitUnder tone_deep β α = splitUnder tone_deep α β :=
      congrArg₂ (· * ·) (if_congr eq_comm rfl rfl) (mul_comm ..)
    simpa only [same, splitCode, max_comm, min_comm, jetProduct_comm (β + _)] using
      this (same ▸ can) some.symm (by omega)
  --> le : firstTone α ≤ firstTone β
  have digit {μ} (ne : toneWord tone_deep 0 0 μ ≠ 0) :
      tone_digit (chord_tones + firstTone μ) 256 = levels tone_deep μ ∧ levels tone_deep μ < 16 ∧
        firstTone μ < 0x400000 :=
    have eq := (h.of_toneWord h.deep.hasTones ne).2.2.2.2.1
    ⟨eq, eq ▸ Nat.mod_lt _ (by simp), Nat.mod_lt _ (by simp)⟩
  have digits := some.imp digit digit
  --> digits : (tone_digit (chord_tones + firstTone α) 256 = levels tone_deep α ∧ levels tone_deep α < 16 ∧ firstTone α < 4194304) ∧ tone_digit (chord_tones + firstTone β) 256 = levels tone_deep β ∧ levels tone_deep β < 16 ∧ firstTone β < 4194304
  have code : splitCode α β % 0x400000 = firstTone α ∧ splitCode α β / 0x400000 = firstTone β := by
    rw [splitCode]; /-> ⊢ (4194304 * max (firstTone α) (firstTone β) + min (firstTone α) (firstTone β)) % 4194304 = firstTone α ∧ (4194304 * max (firstTone α) (firstTone β) + min (firstTone α) (firstTone β)) / 4194304 = firstTone β -/ omega
  have eq := split_word.eq_def (splitCode α β)
  --> eq : split_word (splitCode α β) = splitCode α β + 299067162755072 * tone_digit (chord_tones + splitCode α β % 4194304) 256 + 281474976710656 * tone_digit (chord_tones + splitCode α β / 4194304) 256
  simp only [code, digits] at eq
  --> eq : split_word (splitCode α β) = splitCode α β + 299067162755072 * levels tone_deep α + 281474976710656 * levels tone_deep β
  rw [splitTally]
  --> ⊢ Tallies base ratio (if split_word (splitCode α β) < 281474976710656 * (k + l + 2 * need + 2) then 0 else split_orders base ratio S B low after need top k l (split_word (splitCode α β)) (under * split_under (split_word (splitCode α β)))) …
  generalize split_word _ = word at eq
  --> word : ℕ
  --> eq : word = splitCode α β + 299067162755072 * levels tone_deep α + 281474976710656 * levels tone_deep β
  --> ⊢ Tallies base ratio (if word < … then 0 else split_orders base ratio S B low after need top k l word (under * split_under word)) …
  have tones : word % 0x400000 = firstTone α ∧ word / 0x400000 % 0x400000 = firstTone β := by omega
  simp only [split_under, tones, h.tone_inj h.deep.hasTones some.1 some.2]
  --> ⊢ Tallies base ratio (if … then 0 else split_orders base ratio S B low after need top k l word (under * ((if α = β then 2 else 1) * (tone_factorial (chord_tones + firstTone α) * tone_factorial (chord_tones + firstTone β))))) …
  exact h.tallies_orders sings plain can (by omega) tones

end VoiceFacts

/-- Split `n` of chord `i`, among all of them, or among those that can have a grade. -/
noncomputable def listedSplit (i graded n : ℕ) : ℕ :=
  letI p := chord_motif i
  chord_split (graded * 0x40000000000000 * (rank_start chord_notes (motif_top p) + 1) - 1)
    (motif_top p) (motif_word p) (listedAxes i) (2 * motif_top p + 2) (tone_kept chord_tones)
    (tone_kept chord_tones) n (motif_length p)

/-- The number of those, or zero if there are too many. -/
noncomputable def splitCount (i graded : ℕ) : ℕ := 0x10000 - listedSplit i graded 0x10000

/-- The certificate's tally for the coefficient `(k, l)` of a duet of grade `r`. -/
noncomputable def listedTally (i base ratio gain voice r k l : ℕ) : ℕ :=
  letI t := motif_top (chord_motif i)
  ∑ n ∈ range (splitCount i (min r 1)), splitTally base ratio gain (voice * chord_wides)
    (voice * chord_bars) (grade_floor chord_notes r t) (grade_after chord_notes r t) (grade_need r)
    (grade_roof chord_notes r t) k l (listedSplit i (min r 1) n % 0x100000000000)

/-- The duets of this probe. -/
noncomputable abbrev deepDuet := duet (noteRank (tone_deep / 2)) (noteTerms tone_deep)

/-- The true coefficient. -/
noncomputable def duetCoeff (voice : ℕ) (μ : Multiset ℕ) (r k l : ℕ) : ℝ :=
  deepDuet μ r (jetProduct (voiceJet voice) k l)

namespace ChordFacts

variable (h : ChordFacts)
include h

/-- These are the Taylor coefficients of the voice's duet. -/
theorem hasSeries_duet (first : voice < 6) (μ r) : HasSeries (2 * flow_degree)
    (fun s t => deepDuet μ r (jets (voicePoly voice s t) (voicePoly voice s t)))
    (duetCoeff voice μ r) :=
  .sum fun _ _ => .const_mul (((h.hasSeries_voice first _).mul (h.hasSeries_voice first _)
    (two_mul _).symm).congr (fun _ _ => mul_comm ..)
      fun _ _ => sum_congr rfl fun _ _ => sum_congr rfl fun _ _ => mul_comm ..) _

theorem span_start_eq (first : voice < 6) :
    span_start 4 voice = voice * chord_wides ∧ span_start 5 voice = voice * chord_bars := by
  have same (v) (lt : v < 6) := (h.voices v (lt.trans_le le_add_self)).2.2.imp_right And.left
  --> same : ∀ v < 6, span_length 4 v = span_length 3 (voice_dict v) ∧ stave_first (voice_dict v) + span_length 5 v = stave_first (voice_dict v + 1)
  simp +contextual only [voice_dict, ite_true] at same
  --> same : ∀ v < 6, span_length 4 v = span_length 3 tone_deep ∧ stave_first tone_deep + span_length 5 v = stave_first (tone_deep + 1)
  induction voice with rw [span_start, span_start.eq_def 5]
  --> first : 0 < 6
  --> ⊢ (if 0 = 0 then 0 else span_start 4 (0 - 1) + span_length 4 (0 - 1)) = 0 * chord_wides ∧ (if 0 = 0 then 0 else span_start 5 (0 - 1) + span_length 5 (0 - 1)) = 0 * chord_bars
  | zero => simp
  --> v : ℕ;  ih : v < 6 → span_start 4 v = v * chord_wides ∧ span_start 5 v = v * chord_bars
  --> first : v + 1 < 6
  --> ⊢ (if v + 1 = 0 then 0 else span_start 4 (v + 1 - 1) + span_length 4 (v + 1 - 1)) = (v + 1) * chord_wides ∧ (if v + 1 = 0 then 0 else span_start 5 (v + 1 - 1) + span_length 5 (v + 1 - 1)) = (v + 1) * chord_bars
  | succ v ih => grind only [chord_wides, chord_bars, same v, same 0]

/-- The loop over a chord's splits meets each of them once. -/
theorem sum_listedSplit (few : 0 < splitCount i a) (T : ℕ → ℕ) :
    ∑ n ∈ range (splitCount i a), T (listedSplit i a n % 0x100000000000) =
      letI p := chord_motif i
      ((chordDeals tone_deep (a * 0x40000000000000 * (rank_start chord_notes (motif_top p) + 1) - 1)
        (motif_top p) (motif_word p) (motif_length p) (listedAxes i)).map
          fun s => T (splitCode s.1 s.2)).sum := by
  obtain ⟨root, some⟩ := h.root_eq h.deep
  --> root : tone_kept (span_start 3 tone_deep) = toneWord tone_deep 0 0 0
  --> some : toneWord tone_deep 0 0 0 ≠ 0
  set all := chordDeals ..
  --> ⊢ … = (List.map (fun s => T (splitCode s.1 s.2)) all).sum
  have search {n} (le : n ≤ 0x10000) : listedSplit i a n =
      all[n]?.elim (n - all.length) fun s => 0x100000000000 + splitCode s.1 s.2 := by
    rw [listedSplit, chord_tones, root]
    --> ⊢ chord_split (a * 18014398509481984 * (rank_start chord_notes (motif_top (chord_motif i)) + 1) - 1) (motif_top (chord_motif i)) (motif_word (chord_motif i)) (listedAxes i) (2 * motif_top (chord_motif i) + 2) (toneWord tone_deep 0 0 0) (toneWord tone_deep 0 0 0) n (motif_length (chord_motif i)) = …
    exact h.chord_split_eq ⟨some, some⟩ (by omega)
  clear_value all
  rw [splitCount, search le_rfl] at few ⊢
  --> few : 0 < 65536 - all[65536]?.elim (65536 - all.length) fun s => 17592186044416 + splitCode s.1 s.2
  --> ⊢ ∑ n ∈ range (65536 - all[65536]?.elim (65536 - all.length) fun s => 17592186044416 + splitCode s.1 s.2), … = …
  obtain many | le := lt_or_ge 0x10000 all.length
  --> many : 65536 < all.length
  · rw [List.getElem?_eq_getElem many, Option.elim_some] at few
    --> few : 0 < 65536 - (17592186044416 + splitCode all[65536].1 all[65536].2)
    omega
  --> le : all.length ≤ 65536
  rw [List.getElem?_eq_none le, Option.elim_none, Nat.sub_sub_self le,
    ← Fin.sum_univ_fun_getElem, sum_range]
  --> ⊢ ∑ i_1, T (listedSplit i a ↑i_1 % 17592186044416) = ∑ i, T (splitCode all[↑i].1 all[↑i].2)
  refine sum_congr rfl fun n _ => congrArg T ?_
  --> n : Fin all.length;  x✝ : n ∈ univ
  --> ⊢ listedSplit i a ↑n % 17592186044416 = splitCode all[↑n].1 all[↑n].2
  rw [search (by omega), List.getElem?_eq_getElem n.2, Option.elim_some, splitCode,
    firstTone, firstTone]
  omega

variable (hi : i < motif_start motif_count)
include hi

theorem of_listed : letI p := chord_motif i
    Tops (tone_deep / 2) (motif_top p) (listedMotif p) ∧
      IsChord (motif_top p) (motif_word p) (motif_length p) (listedAxes i) :=
  (h.of_between zero_le le_rfl (mem_Ico.2 ⟨by simp [motif_start], hi⟩)).imp_left fun mem =>
    h.tops (mem_Ico.1 mem).2

variable (few : 0 < splitCount i (min r 1))
include few

/-- So it tallies the duet of any jets that the tables hold. -/
theorem tallies_listed (can : CanTally base ratio under)
    (sings : ∀ k l, Sings base (voice * chord_wides) (voice * chord_bars) chord_hops
      (toneWord tone_deep (k + l) l) (c · k l)) :
    Tallies base ratio (listedTally i base ratio under voice r k l)
      (2 ^ 61 / under * deepDuet (listedChord i) r (jetProduct c k l)) := by
  obtain ⟨tops, sorted, -⟩ := h.of_listed hi
  --> tops : Tops (tone_deep / 2) (motif_top (chord_motif i)) (listedMotif (chord_motif i))
  --> sorted : List.Pairwise (fun x1 x2 => x1 ≥ x2) (chord (motif_top (chord_motif i)) (motif_word (chord_motif i)) (motif_length (chord_motif i)) (listedAxes i))
  rw [listedMotif, ← slots_chord (axes := listedAxes i)] at tops
  --> tops : Tops (tone_deep / 2) (motif_top (chord_motif i)) (slots ↑(chord (motif_top (chord_motif i)) (motif_word (chord_motif i)) (motif_length (chord_motif i)) (listedAxes i)))
  have found {α β} (ne : jetProduct c k l α β ≠ 0) := (of_jetProduct (h.lt_of_sings sings) ne).1
  --> found : ∀ {α β : Multiset ℕ}, jetProduct c k l α β ≠ 0 → 0 < levels tone_deep α
  rw [deepDuet, h.duet_eq_duetSum h.deep tops found, listedTally, h.sum_listedSplit few]
  refine h.tallies_deals h.deep sorted ?_ jetProduct_comm
    (fun ne => (h.toneWord_ne_zero h.deep.hasTones).2 (found ne)) fun α β some pos =>
      h.tallies_split sings (by grind only [grade_need, grade_floor, grade_roof]) (can.mul pos) some
  --> ⊢ min r 1 * 18014398509481984 * (rank_start chord_notes (motif_top (chord_motif i)) + 1) - 1 ≤ if grade_need r = 0 then 0 else 18014398509481984 * (grade_floor (tone_deep / 2) r (motif_top (chord_motif i)) + 1) - 1
  have := (h.ranks_of_tops h.deep tops).1
  --> this : rank_start (tone_deep / 2) (motif_top (chord_motif i)) ≤ rank_end (tone_deep / 2) (motif_top (chord_motif i))
  obtain _ | _ | r := r <;> simp [grade_need, grade_floor, chord_notes]
  --> few : 0 < splitCount i (min (0 + 1) 1)
  --> ⊢ 18014398509481984 * (rank_start (tone_deep / 2) (motif_top (chord_motif i)) + 1) ≤ 18014398509481984 * (rank_end (tone_deep / 2) (motif_top (chord_motif i)) + 1) - 1 + 1
  omega

/-- **The certificate tallies each coefficient.** -/
theorem tallies_coeff (first : voice < 6) (can : CanTally base ratio under) :
    Tallies base ratio (listedTally i base ratio under voice r k l)
      (duetCoeff voice (listedChord i) r k l / duet_unit voice under (k + l)) := by
  have dict : voice_dict voice = tone_deep := ite_eq_left first
  refine (h.tallies_listed (c := fun μ k l => 2 ^ (k + l) * voiceJet voice μ k l / voice_unit voice)
    hi few can fun k l => ?_).congr ?_
  --> ⊢ Sings base (voice * chord_wides) (voice * chord_bars) chord_hops (toneWord tone_deep (k + l) l) fun x => 2 ^ (k + l) * voiceJet voice x k l / voice_unit voice
  · simpa only [dict, h.span_start_eq first, chord_hops] using
      h.sings (first.trans_le le_add_self) (dict ▸ h.hasTones k l)
  --> ⊢ 2 ^ 61 / ↑under * deepDuet (listedChord i) r (jetProduct (fun μ k l => 2 ^ (k + l) * voiceJet voice μ k l / voice_unit voice) k l) = … / duet_unit voice under (k + l)
  simp only [duetCoeff, div_eq_inv_mul (deepDuet ..), ← duet_mul, jetProduct, mul_sum]
  congr! 5 with α β a ha b hb
  --> α β : Multiset ℕ;  a : ℕ;  ha : a ∈ range (k + 1);  b : ℕ;  hb : b ∈ range (l + 1)
  --> ⊢ 2 ^ 61 / ↑under * (2 ^ (k - a + (l - b)) * voiceJet voice α (k - a) (l - b) / voice_unit voice * (2 ^ (a + b) * voiceJet voice β a b / voice_unit voice)) = (duet_unit voice under (k + l))⁻¹ * (voiceJet voice α (k - a) (l - b) * voiceJet voice β a b)
  rw [mem_range] at ha hb
  --> ha : a < k + 1;  hb : b < l + 1
  rw [duet_unit, show k + l = k - a + (l - b) + (a + b) by omega, inv_div]
  --> ⊢ … = 2 ^ (61 + (k - a + (l - b) + (a + b))) / (↑under * voice_unit voice ^ 2) * …
  ring

/-- If one level has no diagrams, then nor have the later ones. -/
theorem duetCoeff_eq_zero (first : voice < 6) (none : listedTally i 0 0 1 0 r n 0 = 0)
    (le : n ≤ k + l) : duetCoeff voice (listedChord i) r k l = 0 := by
  have zero :=
    (h.tallies_listed hi few (absurd rfl) fun k l => h.sings_count (h.hasTones k l)).1 rfl none
  --> zero : 2 ^ 61 / ↑1 * deepDuet (listedChord i) r (jetProduct (fun x k l => if k + l < levels tone_deep x then 1 else 0) n 0) = 0
  have weight (α β ρ : Multiset ℕ) :=
    mul_pos (mul_pos (lineWeight_pos α) (lineWeight_pos β)) (lineWeight_pos ρ)
  --> weight : ∀ (α β ρ : Multiset ℕ), 0 < lineWeight α * lineWeight β * lineWeight ρ
  refine sum_eq_zero fun d mem => mul_eq_zero_of_right _ <|
    by_contra fun ne => (mul_pos (by simp) ?_).ne' zero
  --> d : (Multiset ℕ × Multiset ℕ) × Multiset ℕ
  --> mem : d ∈ {d ∈ splits (listedChord i) ×ˢ noteTerms tone_deep | gradeOf (Multiset.map (noteRank (tone_deep / 2)) (listedChord i)) (Multiset.map (noteRank (tone_deep / 2)) d.2) = r}
  --> ne : ¬jetProduct (voiceJet voice) k l (d.1.1 + d.2) (d.1.2 + d.2) = 0
  --> ⊢ 0 < deepDuet (listedChord i) r (jetProduct (fun x k l => if k + l < levels tone_deep x then 1 else 0) n 0)
  have deep := of_jetProduct (fun ne => (ite_ne_right_iff.1 (voiceJet_eq first ▸ ne)).1) ne
  --> deep : 0 < levels tone_deep (d.1.1 + d.2) ∧ 0 < levels tone_deep (d.1.2 + d.2) ∧ k + l + 2 ≤ levels tone_deep (d.1.1 + d.2) + levels tone_deep (d.1.2 + d.2)
  refine sum_pos' (fun _ _ => mul_nonneg (weight ..).le (by unfold jetProduct; /-> x✝ : x✝¹ ∈ {d ∈ splits (listedChord i) ×ˢ noteTerms tone_deep | gradeOf (Multiset.map (noteRank (tone_deep / 2)) (listedChord i)) (Multiset.map (noteRank (tone_deep / 2)) d.2) = r}  ⊢ 0 ≤ ∑ a ∈ range (n + 1), ∑ b ∈ range (0 + 1), … (x✝¹.1.1 + x✝¹.2) (n - a) (0 - b) * (fun x k l => if k + l < levels tone_deep x then 1 else 0) (x✝¹.1.2 + x✝¹.2) a b -/ positivity))
    ⟨d, mem, mul_pos (weight ..) ?_⟩
  --> ⊢ 0 < jetProduct (fun x k l => if k + l < levels tone_deep x then 1 else 0) n 0 (d.1.1 + d.2) (d.1.2 + d.2)
  refine sum_pos' (fun _ _ => by positivity)
    ⟨n + 1 - levels tone_deep (d.1.1 + d.2), mem_range.2 (by omega), ?_⟩
  --> ⊢ 0 < ∑ b ∈ range (0 + 1), … (d.1.1 + d.2) (n - (n + 1 - levels tone_deep (d.1.1 + d.2))) (0 - b) * (fun x k l => if k + l < levels tone_deep x then 1 else 0) (d.1.2 + d.2) (n + 1 - levels tone_deep (d.1.1 + d.2)) b
  simp (disch := omega) only [zero_add, sum_range_one, ite_eq_left, mul_one, one_pos]

end ChordFacts

end Jellium.Flow

end Flow.ChordFacts

section Flow.Column

/-! # Dot products of tallies

A *column* has an entry for each of many chords. We track the norm of its error, so that its dot
products need no radii. Once we know its own norm, 31 bits an entry will usually do. -/

open Numerics Finset

namespace Jellium.Flow

variable {a n base scale scale' : ℕ} {r s w x y doubt doubt' : ℝ} {u u' v v' X : ℕ → ℝ}
  {T col col' : ℕ → ℕ}

/-- The first `n` entries have at most the norm `r`. -/
def Short (n : ℕ) (u : ℕ → ℝ) (r : ℝ) : Prop := √(∑ m ∈ range n, u m ^ 2) ≤ r

namespace Short

theorem nonneg (h : Short n u r) : 0 ≤ r := (Real.sqrt_nonneg _).trans h

/-- Cauchy–Schwarz. -/
theorem dot (hu : Short n u r) (hv : Short n v s) : |∑ m ∈ range n, u m * v m| ≤ r * s :=
  (Real.abs_le_sqrt (sum_mul_sq_le_sq_mul_sq ..)).trans <|
    (Real.sqrt_mul (by positivity) _).trans_le <| mul_le_mul hu hv (Real.sqrt_nonneg _) hu.nonneg

/-- The triangle inequality. -/
theorem of_le (h : Short n u r) (x y : ℝ) (le : ∀ m < n, |v m| ≤ x * |u m| + y)
    (total : x * r + y * √n ≤ s) (hx : 0 ≤ x := by positivity) (hy : 0 ≤ y := by positivity) :
    Short n v s := by
  let U (u : ℕ → ℝ) : EuclideanSpace ℝ (Fin n) := .toLp 2 (u ·)
  have norm (u) : ‖U u‖ = √(∑ m ∈ range n, u m ^ 2) := by
    simp [U, EuclideanSpace.norm_eq, sum_range]
  have sum : U (fun m => x * |u m| + y) = x • U (|u ·|) + y • U 1 := by ext; /-> i✝ : Fin n  ⊢ (U fun m => x * |u m| + y).ofLp i✝ = ((x • U fun x => |u x|) + y • U 1).ofLp i✝ -/ simp [U]
  clear_value U
  unfold Short at h ⊢
  --> h : √(∑ m ∈ range n, u m ^ 2) ≤ r  ⊢ √(∑ m ∈ range n, v m ^ 2) ≤ s
  grw [sum_le_sum (g := fun m => (x * |u m| + y) ^ 2)
    fun m lt => by grw [← sq_abs, le m (mem_range.1 lt)], ← norm, sum, norm_add_le, ← total, ← h]
  --> ⊢ ‖x • U fun x => |u x|‖ + ‖y • U 1‖ ≤ x * √(∑ m ∈ range n, u m ^ 2) + y * √↑n
  simp [norm_smul, norm, abs_of_nonneg, hx, hy]

/-- The error of a dot product, from those of its two factors. -/
theorem dot_near (hv : Short n v r) (hv' : Short n v' r)
    (near : Short n (u - v) x) (near' : Short n (u' - v') y) :
    |∑ m ∈ range n, u m * u' m - ∑ m ∈ range n, v m * v' m| ≤ r * (x + y) + x * y := by
  grw [mul_add, ← hv'.dot near, ← hv.dot near', ← near.dot near', ← abs_add_three]
  --> ⊢ … ≤ |∑ m ∈ range n, v' m * (u - v) m + ∑ m ∈ range n, v m * (u' - v') m + ∑ m ∈ range n, (u - v) m * (u' - v') m|
  simp only [← sum_add_distrib, ← sum_sub_distrib, Pi.sub_apply]
  --> ⊢ |∑ x ∈ range n, (u x * u' x - v x * v' x)| ≤ |∑ x ∈ range n, (v' x * (u x - v x) + v x * (u' x - v' x) + (u x - v x) * (u' x - v' x))|
  exact (congrArg _ (sum_congr rfl fun _ _ => by ring)).le

end Short

/-! ## Entries -/

/-- From the squares of `Y₀`, `Y₀ + Y₁` and `Y₁`, we get `Y₀ ^ (2 - a) * Y₁ ^ a`. -/
noncomputable def polarised (X : ℕ → ℝ) (a : ℕ) : ℝ := if a = 1 then (X 1 - X 0 - X 2) / 2 else X a

/-- The first three columns are near the products, and the fourth bounds their errors. -/
theorem IsBase.entry_near (h : IsBase base) (encloses : ∀ c < 3, Encloses base (T c) (X c))
    (ha : a < 3) :
    letI entry (a) := column_entry base a (T 0) (T 1) (T 2)
    entry a < 2 ^ 63 ∧ |2 ^ 62 / base * polarised X a - signed_value (entry a)| ≤
      (2 ^ 33 / base : ℝ) ^ 2 * (entry 3 / 2) := by
  have pos : 0 < base := h.fits.1.trans_le h.fits.2
  have whole : base ∣ 0x2000000000000000 := h.2.trans (by norm_num)
  unfold column_entry
  extract_lets low
  --> low : ℕ → ℕ  ⊢ (long)
  have each (c) (hc : c < 3) : low (T c) < 0x2000000000000000 ∧
      |2 ^ 62 / base * X c - (2 * low (T c) - 2 ^ 61)| ≤
        (2 ^ 62 / base : ℝ) * tally_radius base (T c) := by
    refine ⟨(Nat.mul_lt_mul_of_pos_right (h.low_lt _)
      (Nat.div_pos (Nat.le_of_dvd (by simp) whole) pos)).trans_eq (Nat.mul_div_cancel' whole), ?_⟩
    --> ⊢ |2 ^ 62 / ↑base * X c - (2 * ↑(low (T c)) - 2 ^ 61)| ≤ 2 ^ 62 / ↑base * ↑(tally_radius base (T c))
    unfold Encloses at encloses
    --> encloses : ∀ c < 3, |X c - signed_value (tally_centre base (T c))| ≤ ↑(tally_radius base (T c))
    grw [← encloses c hc]
    --> ⊢ … ≤ 2 ^ 62 / ↑base * |X c - signed_value (tally_centre base (T c))|
    nth_rw 2 [← abs_of_pos (a := (2 ^ 62 / base : ℝ)) (by positivity)]
    --> ⊢ … ≤ |2 ^ 62 / ↑base| * …
    rw [← abs_mul, tally_centre, signed_sub_eq, Nat.cast_mul, Nat.cast_div_charZero whole,
      Nat.cast_div_charZero (.trans (by norm_num) h.1)]
    --> ⊢ |2 ^ 62 / ↑base * X c - (2 * (↑(tally_low base (T c)) * (↑2305843009213693952 / ↑base)) - 2 ^ 61)| ≤ |2 ^ 62 / ↑base * (X c - (↑(tally_low base (T c)) - ↑base / ↑2))|
    exact (congrArg _ (by field_simp; ring)).le
  have radii (R : ℕ) :
      (2 ^ 33 / base) ^ 2 * ((2 * R * (base / 16) : ℕ) / 2 : ℝ) = 2 ^ 62 / base * R := by
    push_cast [Nat.cast_div_charZero (.trans (b := 2 ^ 33) (a := 16) (by norm_num) h.1)]
    --> ⊢ (2 ^ 33 / ↑base) ^ 2 * (2 * ↑R * (↑base / 16) / 2) = 2 ^ 62 / ↑base * ↑R
    field_simp
    --> ⊢ 2 ^ 4 * ↑R = ↑R * 16
    ring
  simp only [ite_true, radii, ha.ne, ite_false, polarised, abs_le] at each ⊢
  --> each : ∀ c < 3, low (T c) < 2305843009213693952 ∧ -(2 ^ 62 / ↑base * ↑(tally_radius base (T c))) ≤ … ∧ 2 ^ 62 / ↑base * X c - (2 * ↑(low (T c)) - 2 ^ 61) ≤ …
  --> ⊢ (long)
  clear_value low
  obtain ⟨⟨_, _, _⟩, ⟨_, _, _⟩, _, _, _⟩ :=
    And.intro (each 0 (by simp)) (And.intro (each 1 (by simp)) (each 2 (by simp)))
  --> left✝⁵ : low (T 0) < 2305843009213693952
  --> left✝⁴ : -(2 ^ 62 / ↑base * ↑(tally_radius base (T 0))) ≤ 2 ^ 62 / ↑base * X 0 - (2 * ↑(low (T 0)) - 2 ^ 61)
  --> right✝² : 2 ^ 62 / ↑base * X 0 - (2 * ↑(low (T 0)) - 2 ^ 61) ≤ 2 ^ 62 / ↑base * ↑(tally_radius base (T 0))
  --> left✝³ : low (T 1) < 2305843009213693952
  --> left✝² : -(2 ^ 62 / ↑base * ↑(tally_radius base (T 1))) ≤ 2 ^ 62 / ↑base * X 1 - (2 * ↑(low (T 1)) - 2 ^ 61)
  --> right✝¹ : 2 ^ 62 / ↑base * X 1 - (2 * ↑(low (T 1)) - 2 ^ 61) ≤ 2 ^ 62 / ↑base * ↑(tally_radius base (T 1))
  --> left✝¹ : low (T 2) < 2305843009213693952
  --> left✝ : -(2 ^ 62 / ↑base * ↑(tally_radius base (T 2))) ≤ 2 ^ 62 / ↑base * X 2 - (2 * ↑(low (T 2)) - 2 ^ 61)
  --> right✝ : 2 ^ 62 / ↑base * X 2 - (2 * ↑(low (T 2)) - 2 ^ 61) ≤ 2 ^ 62 / ↑base * ↑(tally_radius base (T 2))
  --> ⊢ (long)
  refine ⟨by unfold signed_sub; split_ifs <;> omega, ?_⟩
  interval_cases a <;> push_cast [reduceIte, signed_sub_eq] <;> constructor <;> linarith

/-- Those are multiplied by the root of a weight. -/
theorem column_near {entry radii : ℕ} (light : w < 0.9) (hr : 0 ≤ r ∧ r ≤ 1)
    (near : entry < 2 ^ 63 ∧ |x - signed_value entry| ≤ r * (radii / 2)) :
    |√w * x - signed_value (signed_times (column_root w) entry)| ≤
      r * |signed_value (signed_times (column_root w) radii)| + 6 := by
  obtain ⟨k, eq, lt, low, high⟩ : ∃ k : ℕ, column_root w = 2 * k ∧ k < 2 ^ 62 ∧
      √w ≤ k / 2 ^ 62 ∧ k / 2 ^ 62 ≤ √w + 2 / 2 ^ 62 := by
    have small : √w < 0.95 := (Real.sqrt_lt' (by norm_num)).2 (by linarith)
    have pos : 0 ≤ 0x4000000000000000 * √w + 4 / 3 := by positivity
    have lt := (Nat.floor_lt (n := 2 ^ 62) pos).2 (by push_cast; /-> ⊢ 4611686018427387904 * √w + 4 / 3 < 4611686018427387904 -/ linarith)
    --> lt : ⌊4611686018427387904 * √w + 4 / 3⌋₊ < 2 ^ 62
    exact ⟨_, congrArg (2 * ·) ((whole_search_eq _ 61).trans (by omega)), lt,
      by linarith [Nat.lt_floor_add_one (0x4000000000000000 * √w + 4 / 3)],
      by linarith [Nat.floor_le pos]⟩
  have product := signed_times_near (s := 2 * k) (by omega) near.1
  --> product : |signed_value (2 * k) * signed_value entry / 2 ^ 62 - signed_value (signed_times (2 * k) entry)| ≤ 2
  have radius : (2 * k * radii : ℝ) ≤ 2 ^ 64 * (|signed_value (signed_times (2 * k) radii)| + 2) :=
    abs_signed_value ▸ mod_cast (signed_times_spec ..).2.2
  have size : |signed_value entry| ≤ 2 ^ 62 := abs_signed_value ▸ mod_cast by omega
  rw [show signed_value (2 * k) = k by simp [signed_value], mul_div_right_comm] at product
  --> product : |↑k / 2 ^ 62 * signed_value entry - signed_value (signed_times (2 * k) entry)| ≤ 2
  grw [eq, abs_sub_le _ (√w * signed_value entry), abs_sub_le (_ * signed_value entry)
    (k / 2 ^ 62 * signed_value entry), product, ← mul_sub, ← sub_mul, abs_mul, abs_mul, near.2,
    size, abs_of_nonneg w.sqrt_nonneg, abs_of_nonpos (sub_nonpos.2 low)]
  --> ⊢ √w * (r * (↑radii / 2)) + (-(√w - ↑k / 2 ^ 62) * 2 ^ 62 + 2) ≤ r * |signed_value (signed_times (2 * k) radii)| + 6
  nlinarith [mul_le_mul_of_nonneg_right low (mul_nonneg hr.1 radii.cast_nonneg)]

/-! ## Columns -/

/-- The certificate's bound on the norm of some wide numbers. -/
noncomputable def columnNorm (n : ℕ) (col : ℕ → ℕ) : ℝ :=
  √(∑ m ∈ range n, (col m / 0x800000000 + 1) ^ 2 : ℕ) / 0x10000000

theorem short_column (n col) : Short n (signed_value <| col ·) (2 ^ 62 * columnNorm n col) :=
  Short.of_le (u := fun m => (col m / 0x800000000 + 1 : ℕ)) le_rfl (2 ^ 34) 0
    (fun m _ => by rw [abs_signed_value, Nat.abs_cast]; norm_cast; /-> ⊢ col m / 2 ≤ 2 ^ 34 * (col m / 34359738368 + 1) + 0 -/ omega)
    (by push_cast [columnNorm]; /-> ⊢ 2 ^ 34 * √(∑ x ∈ range n, (↑(col x / 34359738368) + 1) ^ 2) + 0 * √↑n ≤ 2 ^ 62 * (√(∑ x ∈ range n, (↑(col x / 34359738368) + 1) ^ 2) / 268435456) -/ linarith)

/-- Over their scale, those numbers have at most the norm `2 ^ 30`, and approximate `u`. -/
structure IsColumn (n : ℕ) (col : ℕ → ℕ) (scale : ℕ) (u : ℕ → ℝ) (doubt : ℝ) : Prop where
  pos : 0 < scale
  size : Short n (fun m => signed_value (col m) / scale) 0x40000000
  near : Short n (u - fun m => signed_value (col m) / scale) doubt

/-- **From tallies to columns.** -/
theorem IsBase.isColumn (h : IsBase base) {T col : ℕ → ℕ → ℕ} {X : ℕ → ℕ → ℝ} {W : ℕ → ℝ}
    (encloses : ∀ m < n, ∀ c < 3, Encloses base (T m c) (X m c)) (light : ∀ m < n, W m < 0.9)
    (eq : ∀ a < 4, ∀ m < n,
      col a m = signed_times (column_root (W m)) (column_entry base a (T m 0) (T m 1) (T m 2)))
    (ha : a < 3) (large : 0x100000000 * columnNorm n (col a) < scale) :
    ∃ u, IsColumn n (col a) scale u
      ((0x4000000000000000 * (0x200000000 / base) ^ 2 * columnNorm n (col 3) + 6 * √n) / scale) ∧
      ∀ m, √(W m) * polarised (X m) a = base * scale / 0x4000000000000000 * u m := by
  have pos : (0 : ℝ) < scale := by linarith [(short_column n (col a)).nonneg]
  have some := h.fits.1.trans_le h.fits.2
  --> some : 0 < base
  refine ⟨fun m => √(W m) * (2 ^ 62 / base * polarised (X m) a) / scale,
    ⟨mod_cast pos, (short_column n (col a)).of_le (scale : ℝ)⁻¹ 0 (by simp [div_eq_inv_mul]) ?_,
      (short_column n (col 3)).of_le ((2 ^ 33 / base) ^ 2 / scale) (6 / scale) (fun m lt => ?_)
        (le_of_eq (by ring))⟩, fun m => by field_simp; /-> m : ℕ  ⊢ √(W m) * polarised (X m) a * 4611686018427387904 = √(W m) * polarised (X m) a * 2 ^ 62 -/ ring⟩
  --> ⊢ (↑scale)⁻¹ * (2 ^ 62 * columnNorm n (col a)) + 0 * √↑n ≤ 1073741824
  · rw [zero_mul, add_zero, inv_mul_le_iff₀ pos]
    --> ⊢ 2 ^ 62 * columnNorm n (col a) ≤ ↑scale * 1073741824
    linarith
  --> m : ℕ;  lt : m < n
  --> ⊢ |((fun m => √(W m) * (2 ^ 62 / ↑base * polarised (X m) a) / ↑scale) - fun m => signed_value (col a m) / ↑scale) m| ≤ (2 ^ 33 / ↑base) ^ 2 / ↑scale * |signed_value (col 3 m)| + 6 / ↑scale
  have small : (2 ^ 33 / base : ℝ) ^ 2 ≤ 1 :=
    pow_le_one₀ (by positivity) (div_le_one_of_le₀ (mod_cast Nat.le_of_dvd some h.1) (by simp))
  grw [Pi.sub_apply, ← sub_div, abs_div, Nat.abs_cast, eq a (by omega) m lt, eq 3 (by simp) m lt,
    column_near (light m lt) ⟨sq_nonneg _, small⟩ (h.entry_near (encloses m lt) ha), add_div,
    mul_div_right_comm]

/-- An entry in 31 bits. -/
noncomputable def columnCode (n : ℕ) (col : ℕ → ℕ) (scale m : ℕ) : ℕ :=
  signed_code 0x40000000 scale (if m < n then col m else 0)

/-- Two of them. -/
noncomputable def columnWord (n : ℕ) (col : ℕ → ℕ) (scale h : ℕ) : ℕ :=
  columnCode n col scale (2 * h) + 0x100000000 * columnCode n col scale (2 * h + 1)

namespace IsColumn

variable (h : IsColumn n col scale u doubt)
include h

/-- The codes fit, and rounding to them adds little to the error. -/
theorem codes : letI code := columnCode n col scale
    (∀ m, code m ≤ 2 * 0x40000000) ∧ (∀ m, n ≤ m → code m = 0x40000000) ∧
      Short n ((fun m => (code m - 0x40000000 : ℝ)) - fun m => signed_value (col m) / scale)
        (√n / 2) := by
  have pos := h.pos
  --> pos : 0 < scale
  have out (m) (le : n ≤ m) : columnCode n col scale m = 0x40000000 := by
    simp [columnCode, signed_code, le.not_gt]; /-> ⊢ scale = 0 ∨ scale / 2 < scale -/ omega
  have room {m} (lt : m < n) : (col m / 2 + scale / 2) / scale ≤ 0x40000000 := by
    have le := (Real.abs_le_sqrt (single_le_sum
      (fun m _ => sq_nonneg (signed_value (col m) / scale)) (mem_range.2 lt))).trans h.size
    --> le : |signed_value (col m) / ↑scale| ≤ 1073741824
    rw [abs_div, abs_signed_value, Nat.abs_cast, div_le_iff₀ (by positivity)] at le
    --> le : ↑(col m / 2) ≤ 1073741824 * ↑scale
    norm_cast at le
    --> le : col m / 2 ≤ 1073741824 * scale
    exact (Nat.div_le_iff_le_mul pos).2 (by omega)
  refine ⟨fun m => ?_, out, h.size.of_le 0 (1 / 2) (fun m lt => ?_) (by linarith)⟩
  --> m : ℕ  ⊢ columnCode n col scale m ≤ 2 * 1073741824
  · obtain lt | le := lt_or_ge m n
    --> lt : m < n
    exacts [by grind only [columnCode, signed_code, room lt], by simp [out m le]]
  --> m : ℕ;  lt : m < n  ⊢ |… m| ≤ 0 * |signed_value (col m) / ↑scale| + 1 / 2
  · simpa [columnCode, lt, abs_sub_comm] using (signed_code_near pos (room lt)).2

/-- **A dot product from those words.** To stay within 64 bits, we take the mean of its terms. -/
theorem words_near (h' : IsColumn n col' scale' u' doubt') {half} (eq : half = (n + 1) / 2) :
    |∑ m ∈ range n, u m * u' m - half * ((∑ i ∈ range half, column_dot (columnWord n col scale i)
      (columnWord n col' scale' i) / half : ℕ) - 0x2000000000000000)| ≤
      0x40000000 * (doubt + √n / 2 + (doubt' + √n / 2)) + (doubt + √n / 2) * (doubt' + √n / 2) +
        half * half := by
  obtain ⟨small, out, near⟩ := h.codes
  --> small : ∀ (m : ℕ), columnCode n col scale m ≤ 2 * 1073741824
  --> out : ∀ (m : ℕ), n ≤ m → columnCode n col scale m = 1073741824
  --> near : Short n ((fun m => ↑(columnCode n col scale m) - 1073741824) - fun m => signed_value (col m) / ↑scale) (√↑n / 2)
  obtain ⟨small', -, near'⟩ := h'.codes
  --> small' : ∀ (m : ℕ), columnCode n col' scale' m ≤ 2 * 1073741824
  --> near' : Short n ((fun m => ↑(columnCode n col' scale' m) - 1073741824) - fun m => signed_value (col' m) / ↑scale') (√↑n / 2)
  unfold columnWord
  --> ⊢ |∑ m ∈ range n, u m * u' m - ↑half * (↑(∑ i ∈ range half, column_dot (columnCode n col scale (2 * i) + 4294967296 * columnCode n col scale (2 * i + 1)) (columnCode n col' scale' (2 * i) + 4294967296 * columnCode n col' scale' (2 * i + 1)) / half) - 2305843009213693952)| ≤ …
  generalize columnCode n col scale = c, columnCode n col' scale' = c' at *
  --> c c' : ℕ → ℕ;  small : ∀ (m : ℕ), c m ≤ 2 * 1073741824;  out : ∀ (m : ℕ), n ≤ m → c m = 1073741824
  --> near : Short n ((fun m => ↑(c m) - 1073741824) - fun m => signed_value (col m) / ↑scale) (√↑n / 2)
  --> small' : ∀ (m : ℕ), c' m ≤ 2 * 1073741824
  --> near' : Short n ((fun m => ↑(c' m) - 1073741824) - fun m => signed_value (col' m) / ↑scale') (√↑n / 2)
  --> ⊢ |∑ m ∈ range n, u m * u' m - ↑half * (↑(∑ i ∈ range half, column_dot (c (2 * i) + 4294967296 * c (2 * i + 1)) (c' (2 * i) + 4294967296 * c' (2 * i + 1)) / half) - 2305843009213693952)| ≤ …
  refine (abs_sub_le _ (∑ m ∈ range n, (c m - 0x40000000 : ℝ) * (c' m - 0x40000000)) _).trans
    (add_le_add ?_ ?_)
  --> ⊢ |∑ m ∈ range n, u m * u' m - ∑ m ∈ range n, (↑(c m) - 1073741824) * (↑(c' m) - 1073741824)| ≤ …
  · refine (dist_triangle_right (α := ℝ) ..).trans <| (add_le_add
      (h.size.dot_near h'.size h.near h'.near) (h.size.dot_near h'.size near near')).trans ?_
    --> ⊢ 1073741824 * (doubt + doubt') + doubt * doubt' + (1073741824 * (√↑n / 2 + √↑n / 2) + √↑n / 2 * (√↑n / 2)) ≤ …
    nlinarith only [h.near.nonneg, h'.near.nonneg, near.nonneg]
  --> ⊢ |∑ m ∈ range n, (↑(c m) - 1073741824) * (↑(c' m) - 1073741824) - …| ≤ ↑half * ↑half
  have const (x : ℝ) : half * x = ∑ _ ∈ range half, x := by simp
  --> const : ∀ (x : ℝ), ↑half * x = ∑ x_1 ∈ range half, x
  rw [sum_subset (range_mono (show n ≤ 2 * half by omega)) (by simp +contextual [out]),
    sum_range_mul, mul_sub, Nat.cast_sum, mul_sum, const, const, ← sum_sub_distrib]
  --> ⊢ |∑ s ∈ range half, ∑ c_1 ∈ range 2, (↑(c (2 * s + c_1)) - 1073741824) * (↑(c' (2 * s + c_1)) - 1073741824) - ∑ x ∈ range half, (↑half * ↑(column_dot (c (2 * x) + 4294967296 * c (2 * x + 1)) (c' (2 * x) + 4294967296 * c' (2 * x + 1)) / half) - 2305843009213693952)| ≤ ∑ x ∈ range half, ↑half
  refine dist_sum_sum_le_of_le (E := ℝ) _ fun i lt => ?_
  --> i : ℕ;  lt : i ∈ range half
  --> ⊢ dist (∑ c_1 ∈ range 2, (↑(c (2 * i + c_1)) - 1073741824) * (↑(c' (2 * i + c_1)) - 1073741824)) (↑half * ↑(column_dot (c (2 * i) + 4294967296 * c (2 * i + 1)) (c' (2 * i) + 4294967296 * c' (2 * i + 1)) / half) - 2305843009213693952) ≤ ↑half
  have le := And.intro (small (2 * i)) <| And.intro (small' (2 * i)) <|
    And.intro (small (2 * i + 1)) (small' (2 * i + 1))
  --> le : c (2 * i) ≤ 2 * 1073741824 ∧ c' (2 * i) ≤ 2 * 1073741824 ∧ c (2 * i + 1) ≤ 2 * 1073741824 ∧ c' (2 * i + 1) ≤ 2 * 1073741824
  have digits {s} (le : s ≤ 2 * 0x40000000) (t) :
      (s + 0x100000000 * t) % 0x100000000 = s ∧ (s + 0x100000000 * t) / 0x100000000 = t := by omega
  have dot := cast_codeDot le
  --> dot : ↑(codeDot 1073741824 (c (2 * i)) (c' (2 * i)) (c (2 * i + 1)) (c' (2 * i + 1))) - 2 * ↑1073741824 ^ 2 = (↑(c (2 * i)) - ↑1073741824) * (↑(c' (2 * i)) - ↑1073741824) + (↑(c (2 * i + 1)) - ↑1073741824) * (↑(c' (2 * i + 1)) - ↑1073741824)
  simp only [codeDot, Nat.reducePow, Nat.reduceMul] at dot
  --> dot : ↑(c (2 * i) * c' (2 * i) + c (2 * i + 1) * c' (2 * i + 1) + 4611686018427387904 - 1073741824 * (c (2 * i) + c' (2 * i) + c (2 * i + 1) + c' (2 * i + 1))) - 2 * ↑1073741824 ^ 2 = …
  simp only [column_dot, digits le.1, digits le.2.1]
  --> ⊢ dist … (↑half * ↑((c (2 * i) * c' (2 * i) + c (2 * i + 1) * c' (2 * i + 1) + 4611686018427387904 - 1073741824 * (c (2 * i) + c' (2 * i) + c (2 * i + 1) + c' (2 * i + 1))) / half) - 2305843009213693952) ≤ ↑half
  generalize _ - 0x40000000 * _ = z at dot ⊢
  --> z : ℕ;  dot : ↑z - 2 * ↑1073741824 ^ 2 = …
  --> ⊢ dist … (↑half * ↑(z / half) - 2305843009213693952) ≤ ↑half
  have bounds : (half * (z / half : ℕ) : ℝ) ≤ z ∧ (z : ℝ) < half * ((z / half : ℕ) + 1) :=
    mod_cast ⟨z.mul_div_le half, Nat.lt_mul_div_succ z (mem_range.1 lt).pos⟩
  push_cast [sum_range_succ, sum_range_zero, add_zero, Real.dist_eq, abs_le] at dot ⊢
  --> dot : ↑z - 2 * 1073741824 ^ 2 = (↑(c (2 * i)) - 1073741824) * (↑(c' (2 * i)) - 1073741824) + (↑(c (2 * i + 1)) - 1073741824) * (↑(c' (2 * i + 1)) - 1073741824)
  --> ⊢ -↑half ≤ 0 + (↑(c (2 * i)) - 1073741824) * (↑(c' (2 * i)) - 1073741824) + (↑(c (2 * i + 1)) - 1073741824) * (↑(c' (2 * i + 1)) - 1073741824) - … ∧ 0 + (↑(c (2 * i)) - 1073741824) * (↑(c' (2 * i)) - 1073741824) + (↑(c (2 * i + 1)) - 1073741824) * (↑(c' (2 * i + 1)) - 1073741824) - (↑half * ↑(z / half) - 2305843009213693952) ≤ ↑half
  constructor <;> linarith only [dot, bounds]

end IsColumn

end Jellium.Flow

end Flow.Column

section Flow.QuartetFacts

/-! # All the moments of the probe of order 4

A tilted moment is a product of means, plus a sum over the listed chords. The certificate takes
those in batches. We find the series of each batch's part, in terms of those of its duets.

The moment `(i, j)` is the mean of `Y 0 ^ i * Y 1 ^ j`, which we pad to four factors with ones. Its
first duet has `a` factors `Y 1`, and `2 - a` factors `Y 0`. -/

open Numerics Finset MvPolynomial Jellium.Crystal

namespace Jellium.Flow

variable {b i j stretched : ℕ} {μ : Multiset ℕ}

/-- The assertions about the quartets. -/
structure QuartetFacts : Prop extends ChordFacts where
  cover : 0 < batch_count ∧ batch_start 0 = 0 ∧ batch_start batch_count = motif_count ∧
    ∀ voice < 6, voice_unit voice = voice_unit (3 * (voice / 3))
  batches : ∀ b < batch_count, batch_start b ≤ batch_start (b + 1) ∧
    (∀ p < batch_start (b + 1) - batch_start b, batch_holds b (batch_start b + p) = 1) ∧
    ∀ stretched < 2, ∀ r < batch_grades b, ∀ k < batch_levels b r, ∀ l < batch_levels b r - k,
      batch_names b stretched r k l = 1
  errors : (∀ stretched < 2, ∀ n < 5, 0 < probe_error (probe_full stretched) n) ∧
    ∑ b ∈ range batch_count, batch_error b ≤ 1

/-- The two tilted parts, written in notes. -/
noncomputable def notePart (stretched : ℕ) (s t : ℝ) (a : ℕ) : MvPolynomial ℕ ℝ :=
  inNotes (tone_deep / 2) (tiltedPart stretched a s t)

/-- The weight of a chord. -/
noncomputable def chordWeight (μ : Multiset ℕ) : ℝ :=
  noteWeight probe_exact (slots μ) / lineWeight μ

/-- What it adds to the moment `(i, j)`. -/
noncomputable def chordValue (stretched i j : ℕ) (μ : Multiset ℕ) (s t : ℝ) : ℝ :=
  chordWeight μ * chordSum (noteRank (tone_deep / 2)) (noteTerms tone_deep) μ
    (factors (notePart stretched s t) i j)

/-- The number of a batch's first chord. -/
noncomputable abbrev batchFirst (b : ℕ) : ℕ := motif_start (batch_start b)

/-- How many it has. -/
noncomputable abbrev batchSize (b : ℕ) : ℕ := batchFirst (b + 1) - batchFirst b

/-- One of them. -/
noncomputable abbrev batchChord (b m : ℕ) : Multiset ℕ := listedChord (batchFirst b + m)

/-- What they add, with all their images. -/
noncomputable def batchValue (b stretched i j : ℕ) (s t : ℝ) : ℝ :=
  letI order := fold_order (probe_fold probe_exact)
  ∑ g ∈ range order, mirror_sign probe_exact g ^ j / order * ∑ m ∈ range (batchSize b),
    chordValue stretched i j (batchChord b m) s (mirror_sign probe_exact g * t)

/-- The series of a duet of `Y 0 ^ i * Y 1 ^ j`, for the grade `r`. -/
noncomputable def duetSeries (stretched : ℕ) (μ : Multiset ℕ) (r i j k l : ℕ) : ℝ :=
  if i + j = 2 then polarised (fun a => duetCoeff (3 * stretched + a) μ r k l) j else
    if r = 0 then lineWeight μ * quartet_jet stretched i j k l (noteFind tone_deep μ) else 0

/-- The products of a coefficient of a first duet with one of a second, in batch `b`. -/
noncomputable def bothSeries (b stretched r a k₁ l₁ i j k l : ℕ) : ℝ :=
  ∑ s ∈ range (batch_grades b), grade_chance (batch_rarest b) r s * ∑ m ∈ range (batchSize b),
    letI μ := batchChord b m
    chordWeight μ * (duetSeries stretched μ r (2 - a) a k₁ l₁ * duetSeries stretched μ s i j k l)

/-- The series of `batchValue`. -/
noncomputable def batchSeries (b stretched i j k l : ℕ) : ℝ :=
  quartet_sign (j + l) / fold_order (probe_fold probe_exact) * ∑ a ∈ range 3,
    if i < 2 - a ∨ j < a then 0 else i.choose (2 - a) * j.choose a *
      ∑ r ∈ range (batch_grades b - 1), ∑ k₁ ∈ range (k + 1), ∑ l₁ ∈ range (l + 1),
        bothSeries b stretched (r + 1) a k₁ l₁ (i - (2 - a)) (j - a) (k - k₁) (l - l₁)

theorem voicePoly_eq (s t : ℝ) :
    letI Y := notePart stretched s t
    voicePoly (3 * stretched) s t = Y 0 ∧ voicePoly (3 * stretched + 1) s t = Y 0 + Y 1 ∧
      voicePoly (3 * stretched + 2) s t = Y 1 := by
  simp [voicePoly, notePart, sum_filter, sum_range_succ, Nat.mul_add_div]

namespace ChordFacts

variable (h : ChordFacts) (hs : stretched < 2)
include h hs

/-- The series for a jet of one factor, or of none. -/
theorem hasSeries_jet (le : i + j ≤ 1) (μ) : HasSeries ((i + j) * flow_degree)
    (fun s t => jet μ (factors (notePart stretched s t) i j 0))
    (quartet_jet stretched i j · · (noteFind tone_deep μ)) := by
  obtain ⟨rfl, rfl⟩ | one : i = 0 ∧ j = 0 ∨ i + j = 1 := by omega
  --> ⊢ HasSeries ((0 + 0) * flow_degree) (fun s t => (jet μ) (factors (notePart stretched s t) 0 0 0)) fun x1 x2 => quartet_jet stretched 0 0 x1 x2 (noteFind tone_deep μ)
  · constructor <;> simp +contextual
      [quartet_jet, factors, -map_one, ← C_1, jet_C, h.noteFind_eq_zero h.deep, -sum_boole]
  rw [one, one_mul]
  --> ⊢ HasSeries flow_degree … …
  refine (h.hasSeries_voice (voice := 3 * stretched + 2 * j) (by omega) μ).congr (fun s t => ?_)
    fun k l => ?_
  --> s t : ℝ
  --> ⊢ (jet μ) (voicePoly (3 * stretched + 2 * j) s t) = (jet μ) (factors (notePart stretched s t) i j 0)
  · obtain ⟨rfl, rfl⟩ | ⟨rfl, rfl⟩ := Nat.add_eq_one_iff.1 one <;> simp [factors, voicePoly_eq]
  --> k l : ℕ
  --> ⊢ voiceJet (3 * stretched + 2 * j) μ k l = quartet_jet stretched i j k l (noteFind tone_deep μ)
  rw [quartet_jet, ite_eq_right (by omega), voiceJet_eq (by omega)]
  --> ⊢ (if k + l < levels tone_deep μ then voice_term (3 * stretched + 2 * j) k l (noteFind tone_deep μ) else 0) = if noteFind tone_deep μ < dict_count tone_deep (k + l) then voice_term (3 * stretched + 2 * j) k l (noteFind tone_deep μ) else 0
  simp only [h.lt_levels h.deep]

omit hs in
theorem lt_of_quartet_jet {k l} (ne : quartet_jet stretched i j k l (noteFind tone_deep μ) ≠ 0) :
    k + l < levels tone_deep μ := by
  rw [quartet_jet] at ne
  --> ne : (if i + j = 0 then ↑(if k + l + noteFind tone_deep μ = 0 then 1 else 0) else if noteFind tone_deep μ < dict_count tone_deep (k + l) then voice_term (3 * stretched + 2 * j) k l (noteFind tone_deep μ) else 0) ≠ 0
  split_ifs at ne with _ zero lt
  --> _ : i + j = 0;  zero : k + l + noteFind tone_deep μ = 0;  ne : ↑1 ≠ 0
  · simp_all [h.noteFind_eq_zero h.deep, h.levels_zero h.deep]
  --> _ : i + j = 0;  zero : ¬k + l + noteFind tone_deep μ = 0;  ne : ↑0 ≠ 0
  all_goals simp_all [h.lt_levels h.deep]

theorem within_factors (s t i j n) :
    Within (noteTerms tone_deep) (factors (notePart stretched s t) i j n) := by
  have first (i j) (le : i + j ≤ 1) :
      Within _ (factors (notePart stretched s t) i j 0) := h.within_terms h.deep fun μ ne => by
    --> le : i + j ≤ 1;  μ : Multiset ℕ;  ne : (jet μ) (factors (notePart stretched s t) i j 0) ≠ 0
    --> ⊢ 0 < levels tone_deep μ
    rw [(h.hasSeries_jet hs le _).eq] at ne
    --> ne : ∑ k ∈ range ((i + j) * flow_degree + 1), ∑ l ∈ range ((i + j) * flow_degree + 1), quartet_jet stretched i j k l (noteFind tone_deep μ) * s ^ k * t ^ l ≠ 0
    obtain ⟨k, -, ne⟩ := exists_ne_zero_of_sum_ne_zero ne
    --> k : ℕ
    --> ne : ∑ l ∈ range ((i + j) * flow_degree + 1), quartet_jet stretched i j k l (noteFind tone_deep μ) * s ^ k * t ^ l ≠ 0
    obtain ⟨l, -, ne⟩ := exists_ne_zero_of_sum_ne_zero ne
    --> l : ℕ;  ne : quartet_jet stretched i j k l (noteFind tone_deep μ) * s ^ k * t ^ l ≠ 0
    exact (h.lt_of_quartet_jet (left_ne_zero_of_mul (left_ne_zero_of_mul ne))).pos
  --> first : ∀ (i j : ℕ), i + j ≤ 1 → Within (noteTerms tone_deep) (factors (notePart stretched s t) i j 0)
  rw [factors]
  --> ⊢ Within (noteTerms tone_deep) (if n < i then notePart stretched s t 0 else if n < i + j then notePart stretched s t 1 else 1)
  split_ifs
  --> h✝ : n < i  ⊢ Within (noteTerms tone_deep) (notePart stretched s t 0)
  exacts [first 1 0 le_rfl, first 0 1 le_rfl, first 0 0 zero_le]

omit hs in
theorem zero_mem : 0 ∈ noteTerms tone_deep := (h.mem_terms h.deep 0).2 (h.levels_zero h.deep)

/-- The series of a duet. A mixed one comes from the three voices, by polarisation. -/
theorem hasSeries_duetSeries (μ r) (le : i + j ≤ 2) : HasSeries ((i + j) * flow_degree)
    (fun s t => deepDuet μ r (jetsOf (notePart stretched s t) i j))
    (duetSeries stretched μ r i j) := by
  obtain lt | two := le.lt_or_eq
  --> lt : i + j < 2
  · refine (HasSeries.ite (P := r = 0) fun _ =>
      (h.hasSeries_jet hs (Nat.le_of_lt_succ lt) μ).const_mul (lineWeight μ)).congr
        (fun s t => ?_) (by simp [duetSeries, lt.ne])
    --> s t : ℝ  ⊢ (if r = 0 then lineWeight μ * (jet μ) (factors (notePart stretched s t) i j 0) else 0) = …
    rw [eq_comm, jetsOf, factors.eq_1 _ i j 1, ite_eq_right (by omega), ite_eq_right (by omega)]
    --> ⊢ deepDuet μ r (jets … 1) = if r = 0 then lineWeight μ * (jet μ) (factors (notePart stretched s t) i j 0) else 0
    exact duet_one h.zero_mem
  --> two : i + j = 2
  have voices := HasSeries.sum (I := range 3) fun a ha =>
    (h.hasSeries_duet (voice := 3 * stretched + a) (by rw [mem_range] at ha; omega) μ r).const_mul
      (if j = 1 then if a = 1 then 1 / 2 else -1 / 2 else if a = j then 1 else 0)
  --> voices : HasSeries (2 * flow_degree) (fun s t => ∑ i ∈ range 3, (if j = 1 then if i = 1 then 1 / 2 else -1 / 2 else if i = j then 1 else 0) * deepDuet μ r (jets (voicePoly (3 * stretched + i) s t) (voicePoly (3 * stretched + i) s t))) fun k l => ∑ i ∈ range 3, (if j = 1 then if i = 1 then 1 / 2 else -1 / 2 else if i = j then 1 else 0) * duetCoeff (3 * stretched + i) μ r k l
  refine two ▸ voices.congr (fun s t => ?_) fun k l => ?_
  --> s t : ℝ
  --> ⊢ ∑ i ∈ range 3, (if j = 1 then if i = 1 then 1 / 2 else -1 / 2 else if i = j then 1 else 0) * deepDuet μ r (jets (voicePoly (3 * stretched + i) s t) (voicePoly (3 * stretched + i) s t)) = …
  all_goals obtain ⟨rfl, rfl⟩ | ⟨rfl, rfl⟩ | ⟨rfl, rfl⟩ := Nat.add_eq_two_iff.1 two <;>
    simp [sum_range_succ, voicePoly_eq, jetsOf, factors, duetSeries, polarised]
  --> voices : HasSeries (2 * flow_degree) (fun s t => ∑ i ∈ range 3, (if 1 = 1 then if i = 1 then 1 / 2 else -1 / 2 else if i = 1 then 1 else 0) * …) fun k l => ∑ i ∈ range 3, (if 1 = 1 then if i = 1 then 1 / 2 else -1 / 2 else if i = 1 then 1 else 0) * …
  --> le : 1 + 1 ≤ 2;  two : 1 + 1 = 2
  --> ⊢ -1 / 2 * deepDuet μ r (jets (notePart stretched s t 0) (notePart stretched s t 0)) + 2⁻¹ * deepDuet μ r (jets (notePart stretched s t 0 + notePart stretched s t 1) (notePart stretched s t 0 + notePart stretched s t 1)) + -1 / 2 * deepDuet μ r (jets (notePart stretched s t 1) (notePart stretched s t 1)) = deepDuet μ r (jets (notePart stretched s t 0) (notePart stretched s t 1))
  · exact .trans (by ring) (duet_mixed ..).symm
  --> k l : ℕ
  --> voices : HasSeries (2 * flow_degree) (fun s t => ∑ i ∈ range 3, (if 1 = 1 then if i = 1 then 1 / 2 else -1 / 2 else if i = 1 then 1 else 0) * …) fun k l => ∑ i ∈ range 3, (if 1 = 1 then if i = 1 then 1 / 2 else -1 / 2 else if i = 1 then 1 else 0) * …
  --> le : 1 + 1 ≤ 2;  two : 1 + 1 = 2
  --> ⊢ -1 / 2 * duetCoeff (3 * stretched) μ r k l + 2⁻¹ * duetCoeff (3 * stretched + 1) μ r k l + -1 / 2 * duetCoeff (3 * stretched + 2) μ r k l = (duetCoeff (3 * stretched + 1) μ r k l - duetCoeff (3 * stretched) μ r k l - duetCoeff (3 * stretched + 2) μ r k l) / 2
  · ring

/-- The diagram without lines. -/
theorem hasSeries_bare (le : i + j ≤ 4) : HasSeries ((i + j) * flow_degree)
    (fun s t => mean (notePart stretched s t 0) ^ i * mean (notePart stretched s t 1) ^ j)
    (quartet_bare stretched i j) := by
  let Known (n) (c : ℕ → ℕ → ℕ → ℕ → ℝ) := ∀ i j, i + j ≤ n → HasSeries ((i + j) * flow_degree)
    (fun s t => mean (notePart stretched s t 0) ^ i * mean (notePart stretched s t 1) ^ j) (c i j)
  have double (n) {c} (known : Known n c) : Known (2 * n) fun i j k l =>
      ∑ a ∈ range (k + 1), ∑ b ∈ range (l + 1),
        c (min i n) (min j (n - i)) a b * c (i - n) (j - (n - i)) (k - a) (l - b) := fun i j le =>
    ((known _ _ (by omega)).mul (known _ _ (by omega)) (by rw [← add_mul]; congr 1; omega)).congr
      (fun s t => by rw [mul_mul_mul_comm, ← pow_add, ← pow_add]; congr 2 <;> omega) fun _ _ => rfl
  have one : Known 1 (quartet_jet stretched · · · · 0) := fun i j le =>
    (h.hasSeries_jet hs le 0).congr (fun s t => by
      --> le✝ : i✝ + j✝ ≤ 4;  le : i + j ≤ 1;  s t : ℝ  ⊢ (jet 0) (factors (notePart stretched s t) i j 0) = …
      simpa [factors, apply_ite mean] using prod_factors (mean <| notePart stretched s t ·) le)
      (by simp)
  exact double 2 (c := quartet_means stretched) (fun i j le =>
    (double 1 one i j le).congr (fun _ _ => rfl) fun _ _ => (ite_eq_left le).symm) i j le

end ChordFacts

namespace QuartetFacts

variable (h : QuartetFacts) (hs : stretched < 2) (le : i + j ≤ 4)
include h

theorem start_le (hb : b ≤ batch_count) : batch_start b ≤ motif_count := by
  induction hb using Nat.decreasingInduction with
  --> ⊢ batch_start batch_count ≤ motif_count
  | self => exact h.cover.2.2.1.le
  --> hb : b < batch_count;  ih : batch_start (b + 1) ≤ motif_count
  | of_succ b hb ih => exact (h.batches b hb).1.trans ih

/-- A batch's chords have the same number of rarest variables, and few grades. -/
theorem of_batch {m} (hb : b < batch_count) (hm : m < batchSize b) :
    batchFirst b + m < motif_start motif_count ∧
      FewGrades (noteRank (tone_deep / 2)) (noteTerms tone_deep) (batchChord b m) (batch_grades b) ∧
      rarest (noteRank (tone_deep / 2)) (batchChord b m) = batch_rarest b := by
  obtain ⟨order, holds, -⟩ := h.batches b hb
  --> order : batch_start b ≤ batch_start (b + 1)
  --> holds : ∀ p < batch_start (b + 1) - batch_start b, batch_holds b (batch_start b + p) = 1
  replace hm := Nat.add_lt_of_lt_sub' hm
  --> hm : batchFirst b + m < batchFirst (b + 1)
  obtain ⟨low, high⟩ :=
    mem_Ico.1 (h.of_between order (h.start_le hb) (mem_Ico.2 ⟨le_self_add, hm⟩)).1
  --> low : batch_start b ≤ chord_motif (motif_start (batch_start b) + m)
  --> high : chord_motif (motif_start (batch_start b) + m) < batch_start (b + 1)
  obtain ⟨ties, grades⟩ :=
    passes_iff.1 (Nat.add_sub_cancel' low ▸ holds _ (Nat.sub_lt_sub_right low high))
  --> ties : motif_rarest chord_notes (motif_top (chord_motif (motif_start (batch_start b) + m))) (motif_word (chord_motif (motif_start (batch_start b) + m))) (motif_length (chord_motif (motif_start (batch_start b) + m))) = batch_rarest b
  --> grades : motif_grades chord_notes (motif_top (chord_motif (motif_start (batch_start b) + m))) (motif_word (chord_motif (motif_start (batch_start b) + m))) (motif_length (chord_motif (motif_start (batch_start b) + m))) 1 duet_room ≤ batch_grades b
  have tops := h.tops (high.trans_le (h.start_le hb))
  --> tops : Tops (tone_deep / 2) (motif_top (chord_motif (motif_start (batch_start b) + m))) (listedMotif (chord_motif (motif_start (batch_start b) + m)))
  exact ⟨hm.trans_le (motif_start_mono (h.start_le hb)),
    h.fewGrades h.deep h.deep_even tops slots_chord grades,
    (h.motif_rarest_eq h.deep tops slots_chord).symm.trans ties⟩

include hs le

/-- **A moment**, as a sum over the batches. -/
theorem mean_eq (s t : ℝ) :
    letI Y := notePart stretched s t
    mean (Y 0 ^ i * Y 1 ^ j) = mean (Y 0) ^ i * mean (Y 1) ^ j +
      ∑ b ∈ range batch_count, batchValue b stretched i j s t := by
  have within (t) := h.within_factors hs s t i j
  --> within : ∀ (t : ℝ) (n : ℕ), Within (noteTerms tone_deep) (factors (notePart stretched s t) i j n)
  have noted (n) :
      inNotes (union_dict probe_exact / 2) (factors (tiltedPart stretched · s t) i j n) =
        factors (notePart stretched s t) i j n := by
    simp only [factors, apply_ite (inNotes _), map_one]; /-> ⊢ (if n < i then … (tiltedPart stretched 0 s t) else if n < i + j then (inNotes (union_dict probe_exact / 2)) (tiltedPart stretched 1 s t) else 1) = if n < i then notePart stretched s t 0 else if n < i + j then notePart stretched s t 1 else 1 -/ rfl
  have folded := h.hasSum_folded h.probe.1 h.deep
    (c := fun g => factors (mirror_sign probe_exact g ^ ·) i j)
    (fun n => noted n ▸ within t n) (fun g => within (mirror_sign probe_exact g * t))
    (P := factors (tiltedPart stretched · s t) i j) fun g hg n => by
      --> g : ℕ;  hg : g < fold_order (probe_fold probe_exact);  n : ℕ
      --> ⊢ (inNotes (union_dict probe_exact / 2)) ((foldMap (probe_fold probe_exact) g) (factors (fun x => tiltedPart stretched x s t) i j n)) = factors (fun x => mirror_sign probe_exact g ^ x) i j n • factors (notePart stretched s (mirror_sign probe_exact g * t)) i j n
      unfold factors
      --> ⊢ … (… (if n < i then … 0 else if n < i + j then (fun x => tiltedPart stretched x s t) 1 else 1)) = (if n < i then … 0 else if n < i + j then (fun x => mirror_sign probe_exact g ^ x) 1 else 1) • if n < i then notePart stretched s (mirror_sign probe_exact g * t) 0 else if n < i + j then notePart stretched s (mirror_sign probe_exact g * t) 1 else 1
      split_ifs <;> simp [notePart, tone_deep, h.foldMap_tiltedPart hg]
  have listed (t) := h.hasSum_listed (F := (chordValue stretched i j · s t)) fun μ ne =>
    (mul_ne_zero_iff.1 ne).symm.imp
      (not_imp_comm.1 (chordSum_eq_zero (within t))) left_ne_zero_of_mul
  --> listed : ∀ (t : ℝ), HasSum (fun x => chordValue stretched i j x s t) (∑ i_1 ∈ range (motif_start motif_count), chordValue stretched i j (listedChord i_1) s t)
  have batches (f : Multiset ℕ → ℝ) :
      ∑ b ∈ range batch_count, ∑ m ∈ range (batchSize b), f (batchChord b m) =
        ∑ n ∈ range (motif_start motif_count), f (listedChord n) :=
    h.cover.2.2.1 ▸ sum_range_induction _ (fun b => ∑ n ∈ range (batchFirst b), f (listedChord n))
      (by simp [batchFirst, h.cover.2.1, motif_start]) _ fun b hb => by
        --> f : Multiset ℕ → ℝ;  b : ℕ;  hb : b < batch_count
        --> ⊢ ∑ n ∈ range (batchFirst (b + 1)), f (listedChord n) = ∑ n ∈ range (batchFirst b), f (listedChord n) + ∑ m ∈ range (batchSize b), f (batchChord b m)
        rw [← sum_range_add, Nat.add_sub_cancel' (motif_start_mono (h.batches b hb).1)]
  have means (Y n) : mean (σ := ℕ) (factors Y i j n) = factors (mean ∘ Y) i j n := by
    simp [factors, apply_ite mean]
  have all := folded.unique (hasSum_sum fun _ _ => (listed _).mul_left _)
  simp only [← h.mean_inNotes (e := union_dict probe_exact / 2), ↓map_prod, noted] at all
  --> all : ↑(fold_order (probe_fold probe_exact)) * (mean (∏ x ∈ range 4, factors (notePart stretched s t) i j x) - ∏ x ∈ range 4, mean (factors (notePart stretched s t) i j x)) = ∑ i_1 ∈ range (fold_order (probe_fold probe_exact)), (∏ n ∈ range 4, factors (fun x => mirror_sign probe_exact i_1 ^ x) i j n) * ∑ i_2 ∈ range (motif_start motif_count), chordValue stretched i j (listedChord i_2) s (mirror_sign probe_exact i_1 * t)
  simp only [means, prod_factors _ le, pow_zero, pow_one, one_pow, one_mul] at all
  --> all : … * (mean (notePart stretched s t 0 ^ i * notePart stretched s t 1 ^ j) - (⇑mean ∘ notePart stretched s t) 0 ^ i * (⇑mean ∘ notePart stretched s t) 1 ^ j) = ∑ x ∈ …, mirror_sign probe_exact x ^ j * ∑ i_1 ∈ range (motif_start motif_count), chordValue stretched i j (listedChord i_1) s (mirror_sign probe_exact x * t)
  simp only [batchValue, sum_comm (s := range batch_count) (t := range _), ← mul_sum,
    fun t => batches (chordValue stretched i j · s t)]
  --> ⊢ … = … + ∑ x ∈ range (fold_order (probe_fold probe_exact)), mirror_sign probe_exact x ^ j / ↑(fold_order (probe_fold probe_exact)) * ∑ n ∈ range (motif_start motif_count), chordValue stretched i j (listedChord n) s (mirror_sign probe_exact x * t)
  simp [div_mul_eq_mul_div, ← sum_div, ← all, (h.mirrors.ends _ h.fold_lt).1.ne']

/-- **The series of a batch.** -/
theorem hasSeries_batch (hb : b < batch_count) : HasSeries ((i + j) * flow_degree)
    (batchValue b stretched i j) (batchSeries b stretched i j) := by
  have products {a} (ha : a ≤ 2) (has : ¬(i < 2 - a ∨ j < a)) : HasSeries ((i + j) * flow_degree)
      (fun s t => ∑ m ∈ range (batchSize b),
        letI D (r i j) := deepDuet (batchChord b m) r (jetsOf (notePart stretched s t) i j)
        chordWeight (batchChord b m) * chosenSum (batch_rarest b) (batch_grades b)
          (D · (2 - a) a * D · (i - (2 - a)) (j - a)))
      fun k l => ∑ r ∈ range (batch_grades b - 1), ∑ k₁ ∈ range (k + 1), ∑ l₁ ∈ range (l + 1),
        bothSeries b stretched (r + 1) a k₁ l₁ (i - (2 - a)) (j - a) (k - k₁) (l - l₁) := by
    simp only [sum_chosenSum]
    --> ⊢ HasSeries ((i + j) * flow_degree) (fun s t => chosenSum (batch_rarest b) (batch_grades b) fun x1 x2 => ∑ a_1 ∈ range (batchSize b), chordWeight (batchChord b a_1) * (deepDuet (batchChord b a_1) x1 (jetsOf (notePart stretched s t) (2 - a) a) * deepDuet (batchChord b a_1) x2 (jetsOf (notePart stretched s t) (i - (2 - a)) (j - a)))) …
    refine .sum fun r _ => (HasSeries.sum fun s _ => .const_mul (.sum fun m _ => .const_mul
      ((h.hasSeries_duetSeries hs _ _ (by omega)).mul (h.hasSeries_duetSeries hs _ _ (by omega))
        (by rw [← add_mul]; congr 1; omega)) _) _).congr (fun _ _ => rfl) fun k l => ?_
    --> r : ℕ;  x✝ : r ∈ range (batch_grades b - 1);  k l : ℕ
    --> ⊢ ∑ i_1 ∈ range (batch_grades b), grade_chance (batch_rarest b) (r + 1) i_1 * ∑ i_2 ∈ range (batchSize b), chordWeight (batchChord b i_2) * ∑ a_1 ∈ range (k + 1), ∑ b_1 ∈ range (l + 1), duetSeries stretched (batchChord b i_2) (r + 1) (2 - a) a a_1 b_1 * duetSeries stretched (batchChord b i_2) i_1 (i - (2 - a)) (j - a) (k - a_1) (l - b_1) = …
    simp only [bothSeries, mul_sum]
    exact sum_comm_cycle.trans <| sum_congr rfl fun _ _ => sum_comm_cycle
  -- The six ways, and the images.
  refine (HasSeries.sum (I := range (fold_order (probe_fold probe_exact))) fun g _ =>
    ((HasSeries.sum (I := range 3) fun a ha => .ite fun has =>
      (products (mem_range_succ_iff.1 ha) has).const_mul (i.choose (2 - a) * j.choose a)).scale 1
        (mirror_sign probe_exact g)).const_mul
          (mirror_sign probe_exact g ^ j / fold_order (probe_fold probe_exact))).congr
    (fun s t => sum_congr rfl fun g _ => congrArg _ ?_) fun k l => ?_
  --> s t : ℝ;  g : ℕ;  x✝ : g ∈ range (fold_order (probe_fold probe_exact))  ⊢ (long)
  · simp only [mul_sum, ite_sum_zero, one_mul]
    refine sum_comm.trans (sum_congr rfl fun m hm => ?_)
    --> m : ℕ;  hm : m ∈ range (batchSize b)  ⊢ (long)
    obtain ⟨-, few, ties⟩ := h.of_batch hb (mem_range.1 hm)
    --> few : FewGrades (noteRank (tone_deep / 2)) (noteTerms tone_deep) (batchChord b m) (batch_grades b)
    --> ties : rarest (noteRank (tone_deep / 2)) (batchChord b m) = batch_rarest b  ⊢ (long)
    rw [chordValue, few.chordSum_factors (h.within_factors hs _ _ i j) h.zero_mem le, ties, mul_sum]
    refine sum_congr rfl fun a _ => ?_
    --> a : ℕ;  x✝ : a ∈ range 3  ⊢ (long)
    split_ifs with lacks
    --> lacks : i < 2 - a ∨ j < a  ⊢ (long)
    · obtain lt | lt := lacks <;> simp [Nat.choose_eq_zero_of_lt lt]
    --> lacks : ¬(i < 2 - a ∨ j < a)  ⊢ (long)
    · exact mul_left_comm ..
  --> k l : ℕ  ⊢ (long)
  simp only [batchSeries, ite_not]
  generalize ∑ a ∈ range 3, (_ : ℝ) = x
  --> x : ℝ
  --> ⊢ ∑ x_1 ∈ range (fold_order (probe_fold probe_exact)), mirror_sign probe_exact x_1 ^ j / ↑(fold_order (probe_fold probe_exact)) * (1 ^ k * mirror_sign probe_exact x_1 ^ l * x) = quartet_sign (j + l) / ↑(fold_order (probe_fold probe_exact)) * x
  rw [quartet_sign, sum_div, sum_mul]
  --> ⊢ … = ∑ i ∈ range …, mirror_sign probe_exact i ^ (j + l) / ↑(fold_order (probe_fold probe_exact)) * x
  exact sum_congr rfl fun _ _ => by ring

end QuartetFacts

end Jellium.Flow

end Flow.QuartetFacts

section Flow.BatchFacts

/-! # The errors of the quartets

Each batch finds its part of a moment from the tallies of its duets, with a bound on their effect.
It returns the distance of that part from what the data claim. So the error of the whole moment is
at most the sum of those distances. -/

open Numerics Finset MvPolynomial Jellium.Crystal
open scoped Nat

namespace Jellium.Flow

variable {b i j k l n r voice stretched : ℕ}

theorem abs_scaled_sub_le {w W x y e : ℝ} (hw : |w| ≤ W) (h : |x - y| ≤ e) :
    |w * x - w * y| ≤ W * e :=
  mul_sub w x y ▸ norm_mul_le_of_le (a₁ := w) hw h

/-- A place in a table with rows of length `n`. -/
theorem place_eq {q : ℕ} (lt : r < n) : (q * n + r) / n = q ∧ (q * n + r) % n = r :=
  (Nat.div_mod_unique lt.pos).2 ⟨by ring, lt⟩

theorem batch_error_nonneg (b) : 0 ≤ batch_error b := ite_nonneg (Real.sqrt_nonneg _) zero_le_two

theorem chordWeight_nonneg (μ) : 0 ≤ chordWeight μ :=
  div_nonneg leadShare_nonneg (lineWeight_pos μ).le

/-- A precise batch finds each tally twice. -/
theorem ChordFacts.encloses_coeff (h : ChordFacts) (hi : i < motif_start motif_count)
    (few : 0 < splitCount i (min r 1)) (first : voice < 6) (form precise : ℕ) :
    letI base := tally_base form
    letI gain := tally_gain form * if precise = 0 then 1 else 4096
    letI plain := listedTally i base (tally_ratio base) gain voice r k l
    Encloses base (if precise = 0 then plain else
      tally_refined base plain (listedTally i base base (gain / 4096) voice r k l))
      (duetCoeff voice (listedChord i) r k l / duet_unit voice gain (k + l)) := by
  have base := isBase_form form
  --> base : IsBase (tally_base form)
  have can := canTally_form form
  --> can : CanTally (tally_base form) (tally_ratio (tally_base form)) (tally_gain form)
  split_ifs
  --> h✝ : precise = 0
  --> ⊢ Encloses (tally_base form) (listedTally i (tally_base form) (tally_ratio (tally_base form)) (tally_gain form * 1) voice r k l) (… / duet_unit voice (tally_gain form * 1) (k + l))
  · exact base.read (h.tallies_coeff hi few first can.mul)
  --> h✝ : ¬precise = 0
  --> ⊢ Encloses (tally_base form) (tally_refined (tally_base form) (listedTally i (tally_base form) (tally_ratio (tally_base form)) (tally_gain form * 4096) voice r k l) (listedTally i (tally_base form) (tally_base form) (tally_gain form * 4096 / 4096) voice r k l)) (… / duet_unit voice (tally_gain form * 4096) (k + l))
  rw [Nat.mul_div_cancel _ (by simp)]
  --> ⊢ Encloses (tally_base form) (tally_refined (tally_base form) … (listedTally i (tally_base form) (tally_base form) (tally_gain form) voice r k l)) …
  refine base.refined (base.read (h.tallies_coeff hi few first can.mul)) <|
    (h.tallies_coeff hi few first fun ne => ⟨base, base.fits.2, le_rfl, (can ne).2.2.2⟩).congr ?_
  --> ⊢ … / duet_unit voice (tally_gain form) (k + l) = 4096 * (duetCoeff voice (listedChord i) r k l / …)
  push_cast [duet_unit]
  --> ⊢ … / (↑(tally_gain form) * voice_unit voice ^ 2 / 2 ^ (61 + (k + l))) = 4096 * (… / (↑(tally_gain form) * 4096 * voice_unit voice ^ 2 / 2 ^ (61 + (k + l))))
  ring

/-- The moments of a batch, from its products. The certificate skips only those that vanish. -/
theorem batchSeries_near {deepest} {both : ℕ → ℕ → ℕ → ℕ → ℕ → ℕ → ℕ → ℕ → ℕ → ℝ}
    (shallow : ∀ r < batch_grades b, batch_levels b r ≤ deepest ∧ ∀ m < batchSize b, ∀ i j k l,
      (if i + j = 2 then batch_levels b r else deepest) ≤ k + l →
      duetSeries stretched (batchChord b m) r i j k l = 0)
    (near : ∀ r < batch_grades b, ∀ a ≤ 2, ∀ k₁ l₁, k₁ + l₁ < batch_levels b r →
      ∀ i j k l, i + j ≤ 2 → |bothSeries b stretched r a k₁ l₁ i j k l - both 0 r a k₁ l₁ i j k l| ≤
        both 1 r a k₁ l₁ i j k l)
    (le : i + j ≤ 4) :
    letI moment (error) := if 2 * deepest < k + l + 2 ∨ quartet_sign (j + l) = 0 then 0 else
      quartet_sign (j + l) / fold_order (probe_fold probe_exact) * ∑ a ∈ range 3,
        if i < 2 - a ∨ j < a then 0 else i.choose (2 - a) * j.choose a *
          ∑ r ∈ range (batch_grades b - 1), ∑ k₁ ∈ range (min (k + 1) (batch_levels b (r + 1))),
            ∑ l₁ ∈ range (min (l + 1) (batch_levels b (r + 1) - k₁)),
              if deepest + k₁ + l₁ ≤ k + l then 0 else
                both error (r + 1) a k₁ l₁ (i - (2 - a)) (j - a) (k - k₁) (l - l₁)
    |batchSeries b stretched i j k l - moment 0| ≤ |moment 1| := by
  have zero {r a k₁ l₁ i j} (hr : r ∈ range (batch_grades b - 1)) (ha : a ∈ range 3)
      (out : 2 * deepest < k + l + 2 ∨
        batch_levels b (r + 1) ≤ k₁ + l₁ ∨ deepest + k₁ + l₁ ≤ k + l) :
      bothSeries b stretched (r + 1) a k₁ l₁ i j (k - k₁) (l - l₁) = 0 := by
    refine sum_eq_zero fun s hs => mul_eq_zero_of_right _ <|
      sum_eq_zero fun m hm => mul_eq_zero_of_right _ ?_
    --> s : ℕ;  hs : s ∈ range (batch_grades b);  m : ℕ;  hm : m ∈ range (batchSize b)
    --> ⊢ duetSeries stretched (batchChord b m) (r + 1) (2 - a) a k₁ l₁ * duetSeries stretched (batchChord b m) s i j (k - k₁) (l - l₁) = 0
    rw [mem_range] at ha hm hr hs
    --> hr : r < batch_grades b - 1;  ha : a < 3;  hs : s < batch_grades b;  hm : m < batchSize b
    obtain ⟨_, first⟩ := shallow (r + 1) (by omega)
    --> left✝ : batch_levels b (r + 1) ≤ deepest
    --> first : ∀ m < batchSize b, ∀ (i j k l : ℕ), (if i + j = 2 then batch_levels b (r + 1) else deepest) ≤ k + l → duetSeries stretched (batchChord b m) (r + 1) i j k l = 0
    obtain ⟨_, second⟩ := shallow s hs
    --> left✝ : batch_levels b s ≤ deepest
    --> second : ∀ m < batchSize b, ∀ (i j k l : ℕ), (if i + j = 2 then batch_levels b s else deepest) ≤ k + l → duetSeries stretched (batchChord b m) s i j k l = 0
    exact mul_eq_zero.2 (.imp (first m hm _ _ _ _) (second m hm _ _ _ _) (by split_ifs <;> omega))
  dsimp only
  split_ifs with out
  --> out : 2 * deepest < k + l + 2 ∨ quartet_sign (j + l) = 0
  --> ⊢ |batchSeries b stretched i j k l - 0| ≤ |0|
  · obtain late | odd := out
    --> late : 2 * deepest < k + l + 2
    · simp +contextual [batchSeries, zero, late, -mem_range]
    --> odd : quartet_sign (j + l) = 0
    · simp [batchSeries, odd]
  --> out : ¬(2 * deepest < k + l + 2 ∨ quartet_sign (j + l) = 0)  ⊢ (long)
  rw [abs_mul]
  refine abs_scaled_sub_le le_rfl <| (abs_sum_sub_sum_le fun a ha => ?_).trans (le_abs_self _)
  --> a : ℕ;  ha : a ∈ range 3  ⊢ (long)
  split
  --> h✝ : i < 2 - a ∨ j < a  ⊢ |0 - 0| ≤ 0
  · simp
  --> h✝ : ¬(i < 2 - a ∨ j < a)  ⊢ (long)
  refine abs_scaled_sub_le (by simp) <| abs_sum_sub_sum_le fun r hr => ?_
  --> r : ℕ;  hr : r ∈ range (batch_grades b - 1)
  --> ⊢ |∑ k₁ ∈ range (k + 1), ∑ l₁ ∈ range (l + 1), bothSeries b stretched (r + 1) a k₁ l₁ (i - (2 - a)) (j - a) (k - k₁) (l - l₁) - ∑ k₁ ∈ …, ∑ l₁ ∈ …, if deepest + k₁ + l₁ ≤ k + l then 0 else both 0 (r + 1) a k₁ l₁ (i - (2 - a)) (j - a) (k - k₁) (l - l₁)| ≤ ∑ k₁ ∈ …, ∑ l₁ ∈ …, if deepest + k₁ + l₁ ≤ k + l then 0 else both 1 (r + 1) a k₁ l₁ (i - (2 - a)) (j - a) (k - k₁) (l - l₁)
  simp only [sum_sigma']
  rw [← sum_subset (s₁ := (range (min (k + 1) (batch_levels b (r + 1)))).sigma
    fun k₁ => range (min (l + 1) (batch_levels b (r + 1) - k₁))) (sigma_mono (by simp) (by simp))
    fun x mem out => zero hr ha (by simp only [mem_sigma, mem_range] at mem out; /-> x : (_ : ℕ) × ℕ;  mem : x.fst < k + 1 ∧ x.snd < l + 1;  out : ¬(x.fst < min (k + 1) (batch_levels b (r + 1)) ∧ x.snd < min (l + 1) (batch_levels b (r + 1) - x.fst))  ⊢ 2 * deepest < k + l + 2 ∨ batch_levels b (r + 1) ≤ x.fst + x.snd ∨ deepest + x.fst + x.snd ≤ k + l -/ omega)]
  refine abs_sum_sub_sum_le fun x mem => ?_
  --> x : (_ : ℕ) × ℕ
  --> mem : x ∈ (range (min (k + 1) (batch_levels b (r + 1)))).sigma fun k₁ => range (min (l + 1) (batch_levels b (r + 1) - k₁))
  --> ⊢ |bothSeries b stretched (r + 1) a x.fst x.snd (i - (2 - a)) (j - a) (k - x.fst) (l - x.snd) - if deepest + x.fst + x.snd ≤ k + l then 0 else both 0 (r + 1) a x.fst x.snd (i - (2 - a)) (j - a) (k - x.fst) (l - x.snd)| ≤ if deepest + x.fst + x.snd ≤ k + l then 0 else both 1 (r + 1) a x.fst x.snd (i - (2 - a)) (j - a) (k - x.fst) (l - x.snd)
  split_ifs with late
  --> late : deepest + x.fst + x.snd ≤ k + l
  --> ⊢ |bothSeries b stretched (r + 1) a x.fst x.snd (i - (2 - a)) (j - a) (k - x.fst) (l - x.snd) - 0| ≤ 0
  · simp [zero hr ha, late]
  --> late : ¬deepest + x.fst + x.snd ≤ k + l
  --> ⊢ |bothSeries b stretched (r + 1) a x.fst x.snd (i - (2 - a)) (j - a) (k - x.fst) (l - x.snd) - both 0 (r + 1) a x.fst x.snd (i - (2 - a)) (j - a) (k - x.fst) (l - x.snd)| ≤ both 1 (r + 1) a x.fst x.snd (i - (2 - a)) (j - a) (k - x.fst) (l - x.snd)
  simp only [mem_sigma, mem_range] at mem hr ha
  --> mem : x.fst < min (k + 1) (batch_levels b (r + 1)) ∧ x.snd < min (l + 1) (batch_levels b (r + 1) - x.fst)
  --> hr : r < batch_grades b - 1;  ha : a < 3
  apply near <;> omega

namespace QuartetFacts

variable (h : QuartetFacts) (hs : stretched < 2) (le : i + j ≤ 4)
include h hs le

/-- **One batch.** -/
theorem batch_near (hb : b < batch_count) :
    √(∑ k ∈ range (probe_size (i + j)), ∑ l ∈ range (probe_size (i + j)),
      k ! * l ! * (batchSeries b stretched i j k l - batch_debt b stretched i j k l) ^ 2) /
        probe_error (probe_full stretched) (i + j) ≤ batch_error b := by
  have small := (single_le_sum (fun b _ => batch_error_nonneg b) (mem_range.2 hb)).trans h.errors.2
  --> small : batch_error b ≤ 1
  revert small
  --> ⊢ batch_error b ≤ 1 → …
  unfold batch_error
  extract_lets first count grades precise tasks motif axes weight floor search splits width split
    factorials duet base gain task tally heaviest root column norm scale half short dot unit doubt
    own owned side single singleNorm both deepest moment miss relative
  --> first count grades precise tasks : ℕ;  motif axes : ℕ → ℕ;  weight : ℕ → ℝ;  floor : ℕ → ℕ
  --> search : ℕ → ℕ → ℕ;  splits : ℕ → ℕ;  width : ℕ;  split factorials : ℕ → ℕ
  --> duet : ℕ → ℕ → ℕ → ℕ → ℕ → ℕ → ℕ → ℕ → ℕ;  base gain : ℕ → ℕ;  task : ℕ → ℕ → ℕ → ℕ → ℕ
  --> tally : ℕ → ℕ → ℕ → ℕ;  heaviest : ℝ;  root column : ℕ → ℕ;  norm : ℕ → ℝ;  scale : ℕ → ℕ;  half : ℕ
  --> short : ℕ → ℕ;  dot : ℕ → ℕ → ℝ;  unit doubt : ℕ → ℝ;  own owned : ℕ → ℕ;  side : ℕ
  --> single : ℕ → ℕ → ℕ → ℕ → ℕ → ℕ → ℝ;  singleNorm : ℕ → ℕ → ℕ → ℕ → ℕ → ℝ
  --> both : ℕ → ℕ → ℕ → ℕ → ℕ → ℕ → ℕ → ℕ → ℝ;  deepest : ℕ;  moment : ℕ → ℕ → ℕ → ℕ → ℕ → ℕ → ℝ
  --> miss : ℕ → ℕ → ℕ → ℕ → ℕ → ℝ;  relative : ℕ → ℕ → ℕ → ℝ  ⊢ (long)
  split_ifs with checks
  swap
  --> checks : ¬(0 < heaviest ∧ (∀ m < count, weight m < 0.9 * heaviest) ∧ (∀ i < 4 * tasks, 4294967296 * norm i < ↑(scale i)) ∧ (∀ h < 2 * count, 0 < splits h ∧ splits h ≤ width) ∧ owned deepest = 0 ∧ ∀ r < grades, batch_levels b r ≤ deepest ∧ ∑ m ∈ range count, duet m 0 0 1 0 r (batch_levels b r) 0 = 0)
  --> ⊢ 2 ≤ 1 → … ≤ 2
  · norm_num
  --> checks : 0 < heaviest ∧ (∀ m < count, weight m < 0.9 * heaviest) ∧ (∀ i < 4 * tasks, 4294967296 * norm i < ↑(scale i)) ∧ (∀ h < 2 * count, 0 < splits h ∧ splits h ≤ width) ∧ owned deepest = 0 ∧ ∀ r < grades, batch_levels b r ≤ deepest ∧ ∑ m ∈ range count, duet m 0 0 1 0 r (batch_levels b r) 0 = 0
  --> ⊢ √(∑ stretched ∈ range 2, ∑ i ∈ range 5, ∑ j ∈ range (5 - i), relative stretched i j) ≤ 1 → … ≤ √(∑ stretched ∈ range 2, ∑ i ∈ range 5, ∑ j ∈ range (5 - i), relative stretched i j)
  rintro -
  --> ⊢ √(∑ k ∈ range (probe_size (i + j)), ∑ l ∈ range (probe_size (i + j)), ↑k ! * ↑l ! * (batchSeries b stretched i j k l - batch_debt b stretched i j k l) ^ 2) / probe_error (probe_full stretched) (i + j) ≤ √(∑ stretched ∈ range 2, ∑ i ∈ range 5, ∑ j ∈ range (5 - i), relative stretched i j)
  obtain ⟨heavy, light, large, lists, late, shallow⟩ := checks
  -- It is enough to enclose each Taylor coefficient.
  --> heavy : 0 < heaviest;  light : ∀ m < count, weight m < 0.9 * heaviest
  --> large : ∀ i < 4 * tasks, 4294967296 * norm i < ↑(scale i)
  --> lists : ∀ h < 2 * count, 0 < splits h ∧ splits h ≤ width;  late : owned deepest = 0
  --> shallow : ∀ r < grades, batch_levels b r ≤ deepest ∧ ∑ m ∈ range count, duet m 0 0 1 0 r (batch_levels b r) 0 = 0
  suffices near : ∀ k l, |batchSeries b stretched i j k l - moment 0 stretched i j k l| ≤
      |moment 1 stretched i j k l| by
    --> near : ∀ (k l : ℕ), |batchSeries b stretched i j k l - moment 0 stretched i j k l| ≤ |moment 1 stretched i j k l|
    rw [← Real.sqrt_sq (h.errors.1 _ hs (i + j) (by omega)).le, ← Real.sqrt_div' _ (sq_nonneg _)]
    --> ⊢ √((∑ k ∈ range (probe_size (i + j)), ∑ l ∈ range (probe_size (i + j)), ↑k ! * ↑l ! * (batchSeries b stretched i j k l - batch_debt b stretched i j k l) ^ 2) / probe_error (probe_full stretched) (i + j) ^ 2) ≤ √(∑ stretched ∈ range 2, ∑ i ∈ range 5, ∑ j ∈ range (5 - i), relative stretched i j)
    simp only [sum_sigma' (range 5), sum_sigma' (range 2)]
    --> ⊢ … ≤ √(∑ x ∈ (range 2).sigma fun a => (range 5).sigma fun a => range (5 - a), relative x.fst x.snd.fst x.snd.snd)
    refine Real.sqrt_le_sqrt <| .trans ?_ (single_le_sum (a := ⟨stretched, i, j⟩)
      (fun _ _ => by unfold relative; positivity) (by simp; /-> ⊢ stretched ≤ 1 ∧ i < 5 ∧ j < 5 - i -/ omega))
    --> ⊢ … / … ≤ relative ⟨stretched, ⟨i, j⟩⟩.fst ⟨stretched, ⟨i, j⟩⟩.snd.fst ⟨stretched, ⟨i, j⟩⟩.snd.snd
    unfold relative
    --> ⊢ … ≤ (∑ k ∈ range (probe_size (⟨stretched, ⟨i, j⟩⟩.snd.fst + ⟨stretched, ⟨i, j⟩⟩.snd.snd)), ∑ l ∈ range (probe_size (⟨stretched, ⟨i, j⟩⟩.snd.fst + ⟨stretched, ⟨i, j⟩⟩.snd.snd)), ↑k ! * ↑l ! * miss ⟨stretched, ⟨i, j⟩⟩.fst ⟨stretched, ⟨i, j⟩⟩.snd.fst ⟨stretched, ⟨i, j⟩⟩.snd.snd k l ^ 2) / probe_error (probe_full ⟨stretched, ⟨i, j⟩⟩.fst) (⟨stretched, ⟨i, j⟩⟩.snd.fst + ⟨stretched, ⟨i, j⟩⟩.snd.snd) ^ 2
    gcongr (∑ k ∈ _, ∑ l ∈ _, _ * ?_) / _
    --> k : ℕ;  a✝¹ : k ∈ range (probe_size (i + j));  l : ℕ;  a✝ : l ∈ range (probe_size (i + j))
    --> ⊢ (batchSeries b stretched i j k l - batch_debt b stretched i j k l) ^ 2 ≤ miss ⟨stretched, ⟨i, j⟩⟩.fst ⟨stretched, ⟨i, j⟩⟩.snd.fst ⟨stretched, ⟨i, j⟩⟩.snd.snd k l ^ 2
    grw [← sq_abs, abs_sub_le _ (moment 0 stretched i j k l), near, add_comm]
  -- The tables of each chord.
  have listed {m} (hm : m < count) := (h.of_batch hb hm).1
  --> listed : ∀ {m : ℕ}, m < count → batchFirst b + m < motif_start motif_count
  have weights {m} (hm : m < count) : weight m = chordWeight (batchChord b m) := by
    obtain ⟨tops, chord⟩ := h.of_listed (listed hm)
    --> tops : Tops (tone_deep / 2) (motif_top (chord_motif (batchFirst b + m))) (listedMotif (chord_motif (batchFirst b + m)))
    --> chord : IsChord (motif_top (chord_motif (batchFirst b + m))) (motif_word (chord_motif (batchFirst b + m))) (motif_length (chord_motif (batchFirst b + m))) (listedAxes (batchFirst b + m))
    rw [chordWeight, chord.weight, slots_chord, ← h.motif_weight_eq h.probe.1 h.deep tops,
      div_inv_eq_mul]
    --> ⊢ weight m = motif_weight (union_dict probe_exact / 2) (probe_fold probe_exact) (motif_top (chord_motif (batchFirst b + m))) (motif_word (chord_motif (batchFirst b + m))) (motif_length (chord_motif (batchFirst b + m))) * ↑(mask_factorial (motif_ties (motif_top (chord_motif (batchFirst b + m))) (motif_word (chord_motif (batchFirst b + m))) (motif_length (chord_motif (batchFirst b + m)))) (listedAxes (batchFirst b + m)))
    rfl
  have duets {m} (hm : m < count) (r) : 0 < splitCount (first + m) (min r 1) ∧
      ∀ base ratio gain voice k l,
      duet m base ratio gain voice r k l = listedTally (first + m) base ratio gain voice r k l := by
    have same : search (2 * m + min r 1) = listedSplit (first + m) (min r 1) :=
      congrArg₂ listedSplit (show first + (2 * m + min r 1) / 2 = _ by omega)
        (show (2 * m + min r 1) % 2 = _ by omega)
    obtain ⟨few, fits⟩ := lists (2 * m + min r 1) (by omega)
    --> few : 0 < splits (2 * m + min r 1);  fits : splits (2 * m + min r 1) ≤ width
    simp only [listedTally, splitCount, ← same]
    refine ⟨few, fun _ _ _ _ _ _ => sum_congr rfl fun n mem => ?_⟩
    --> n : ℕ;  mem : n ∈ range (65536 - search (2 * m + min r 1) 65536)  ⊢ (long)
    have lt : n < splits _ := mem_range.1 mem
    --> lt : n < splits (2 * m + min r 1)  ⊢ (long)
    simp only [split, factorials, place_eq (lt.trans_le fits), lt, ite_true]
    obtain _ | r := r <;> rfl
  have squares {m r i j k l} (hm : m < count) (hr : r < grades) (two : i + j = 2)
      (le : batch_levels b r ≤ k + l) : duetSeries stretched (batchChord b m) r i j k l = 0 := by
    have zero (a) (ha : a < 3) :=
      h.duetCoeff_eq_zero (voice := 3 * stretched + a) (listed hm) (duets hm r).1 (by omega)
        (((duets hm r).2 ..).symm.trans (sum_eq_zero_iff.1 (shallow r hr).2 m (mem_range.2 hm))) le
    --> zero : ∀ a < 3, duetCoeff (3 * stretched + a) (listedChord (batchFirst b + m)) r k l = 0
    simp (disch := omega) only [duetSeries, two, polarised, zero]
    --> ⊢ (if True then if j = 1 then (0 - 0 - 0) / 2 else 0 else if r = 0 then lineWeight (batchChord b m) * quartet_jet stretched i j k l (noteFind tone_deep (batchChord b m)) else 0) = 0
    simp
  have singles {m i j} (hm : m < count) (ne : i + j ≠ 2) (r k l) :
      duetSeries stretched (batchChord b m) r i j k l =
      if r = 0 then if own m < dict_count tone_deep (k + l) then
        quartet_jet stretched i j k l (own m) / dict_factorial tone_deep (own m) else 0 else 0 := by
    simp only [show own m = noteFind tone_deep (batchChord b m) from
      h.chord_term_eq (h.of_listed (listed hm)).1.le, ← h.lt_levels h.deep]
    --> ⊢ … = if r = 0 then if k + l < note_levels tone_deep (noteFind tone_deep (batchChord b m)) then quartet_jet stretched i j k l (noteFind tone_deep (batchChord b m)) / ↑(dict_factorial tone_deep (noteFind tone_deep (batchChord b m))) else 0 else 0
    exact (ite_eq_right ne).trans <|
      if_congr .rfl (.symm <| ite_eq_of_ne_zero (h.lt_of_quartet_jet ∘ right_ne_zero_of_mul)
        fun lt => by rw [div_eq_inv_mul, (h.node_values h.deep lt.pos).2]) rfl
  have unowned {m n k} (hm : m < count) (none : owned n = 0) (le : n ≤ k) :
      ¬own m < dict_count tone_deep k := fun lt => by
    --> m n k : ℕ;  hm : m < count;  none : owned n = 0;  le : n ≤ k;  lt : own m < dict_count tone_deep k
    --> ⊢ False
    replace lt := (h.lt_levels h.deep).1 (le.trans_lt ((h.lt_levels h.deep).2 lt))
    --> lt : own m < dict_count tone_deep n
    exact Nat.sub_ne_zero_of_lt lt
      (sum_eq_zero_iff.1 (ite_eq_left_iff.1 none lt.pos.ne') m (mem_range.2 hm))
  clear lists
  clear_value deepest owned own duet weight heaviest scale
  -- The columns, and their dot products.
  let Holds (p) (u : ℕ → ℝ) :=
    p % 4 ≠ 3 ∧ ∃ d, IsColumn count (fun m => column (p * count + m)) (scale p) u d ∧
      doubt p = d + if precise = 0 then √count / 2 else 0
  have units (p) : |unit p| ≤ unit p :=
    (abs_of_nonneg (by clear_value base gain; unfold unit duet_unit; positivity)).le
  have columns {r i j k l} (hr : r < grades) (two : i + j = 2) (lt : k + l < batch_levels b r) :
      letI p := 4 * task stretched r k l + j
      ∃ u, Holds p u ∧ ∀ m,
        √(weight m) * duetSeries stretched (batchChord b m) r i j k l = unit p * u m := by
    obtain ⟨due, digits⟩ := passes_iff.1 ((h.batches b hb).2.2 _ hs r hr k (by omega) l (by omega))
    --> due : batch_number b stretched r k l < batch_number b 0 (batch_grades b) 0 0
    --> digits : batch_task b (batch_number b stretched r k l) % 32 = stretched ∧ batch_task b (batch_number b stretched r k l) / 32 % 32 = r ∧ batch_task b (batch_number b stretched r k l) / 1024 % 32 = k ∧ batch_task b (batch_number b stretched r k l) / 32768 % 32 = l
    simp only [task]
    --> ⊢ ∃ u, Holds (4 * batch_number b stretched r k l + j) u ∧ ∀ (m : ℕ), … = unit (4 * batch_number b stretched r k l + j) * u m
    generalize batch_number b stretched r k l = t at due digits
    --> t : ℕ;  due : t < batch_number b 0 (batch_grades b) 0 0
    --> digits : batch_task b t % 32 = stretched ∧ batch_task b t / 32 % 32 = r ∧ batch_task b t / 1024 % 32 = k ∧ batch_task b t / 32768 % 32 = l
    --> ⊢ ∃ u, Holds (4 * t + j) u ∧ ∀ (m : ℕ), … = unit (4 * t + j) * u m
    have place {a} (lt : a < 4) := mul_comm t 4 ▸ place_eq (q := t) lt
    --> place : ∀ {a : ℕ}, a < 4 → (4 * t + a) / 4 = t ∧ (4 * t + a) % 4 = a
    have hj : j < 4 := by omega
    let X (m a) := duetCoeff (3 * stretched + a) (batchChord b m) r k l /
      duet_unit (3 * stretched) (gain t) (k + l)
    have encloses {m} (hm : m < count) (a) (ha : a < 3) :
        Encloses (base t) (tally m t a) (X m a) := by
      have := h.encloses_coeff (k := k) (l := l) (voice := 3 * stretched + a) (listed hm)
        (duets hm r).1 (by omega) (batch_task b t / 0x100000) precise
      rw [duet_unit, h.cover.2.2.2 _ (by omega),
        show (3 * stretched + a) / 3 = stretched by omega] at this
      simp only [tally, digits, (duets hm r).2]
      --> ⊢ Encloses (base t) (if precise = 0 then listedTally (first + m) (base t) (tally_ratio (base t)) (gain t) (3 * stretched + a) r k l else tally_refined (base t) (listedTally (first + m) (base t) (tally_ratio (base t)) (gain t) (3 * stretched + a) r k l) (listedTally (first + m) (base t) (base t) (gain t / 4096) (3 * stretched + a) r k l)) (X m a)
      exact this
    obtain ⟨u, holds, eq⟩ :=
      (isBase_form _).isColumn (col := fun a m => column ((4 * t + a) * count + m))
        (a := j) @encloses (fun m hm => (div_lt_iff₀ heavy).2 (light m hm))
        (fun a ha m hm => by simp only [column, root, base, place_eq hm, place ha]) (by omega)
        (large _ (show _ < 4 * batch_number b 0 (batch_grades b) 0 0 by omega))
    --> u : ℕ → ℝ
    --> holds : IsColumn count (fun m => column ((4 * t + j) * count + m)) (scale (4 * t + j)) u (((4611686018427387904 * (8589934592 / ↑(tally_base (batch_task b t / 1048576))) ^ 2 * columnNorm count fun m => column ((4 * t + 3) * count + m)) + 6 * √↑count) / ↑(scale (4 * t + j)))
    --> eq : ∀ (m : ℕ), √(weight m / heaviest) * polarised (X m) j = ↑(tally_base (batch_task b t / 1048576)) * ↑(scale (4 * t + j)) / 4611686018427387904 * u m
    refine ⟨u, ⟨by omega, _, holds, by simp only [doubt, place hj, norm, base, columnNorm]⟩,
      fun m => ?_⟩
    --> m : ℕ
    have pos : 0 < duet_unit (3 * stretched) (gain t) (k + l) :=
      h.duet_unit_pos (by rw [voice_count]; /-> ⊢ 3 * stretched < 2 * fourth_count + 6 -/ omega)
        (Nat.mul_pos (Nat.two_pow_pos _) (by split <;> simp))
    simp only [unit, base, place hj, digits, duetSeries, two, ite_true]
    --> ⊢ √(weight m) * polarised (fun a => duetCoeff (3 * stretched + a) (batchChord b m) r k l) j = √heaviest * ↑(tally_base (batch_task b t / 1048576)) * duet_unit (3 * stretched) (gain t) (k + l) * ↑(scale (4 * t + j)) / 4611686018427387904 * u m
    simp only [polarised, X, Real.sqrt_div' _ heavy.le] at eq ⊢
    --> ⊢ (√(weight m) * if j = 1 then (duetCoeff (3 * stretched + 1) (batchChord b m) r k l - duetCoeff (3 * stretched + 0) (batchChord b m) r k l - duetCoeff (3 * stretched + 2) (batchChord b m) r k l) / 2 else duetCoeff (3 * stretched + j) (batchChord b m) r k l) = …
    generalize duet_unit .. = U at pos eq ⊢
    --> U : ℝ;  pos : 0 < U
    --> eq : ∀ (m : ℕ), (√(weight m) / √heaviest * if j = 1 then (duetCoeff (3 * stretched + 1) (batchChord b m) r k l / U - duetCoeff (3 * stretched + 0) (batchChord b m) r k l / U - duetCoeff (3 * stretched + 2) (batchChord b m) r k l / U) / 2 else duetCoeff (3 * stretched + j) (batchChord b m) r k l / U) = …
    --> ⊢ … = … * U * ↑(scale (4 * t + j)) / 4611686018427387904 * u m
    linear_combination (norm := (split_ifs <;> field)) √heaviest * U * eq m
  clear large
  clear_value unit doubt column task
  have dots {p q u v} (hp : Holds p u) (hq : Holds q v) :
      |∑ m ∈ range count, u m * v m - dot p q| ≤
        0x40000000 * (doubt p + doubt q) + doubt p * doubt q + (half * half : ℕ) := by
    obtain ⟨⟨left, _, hp, ep⟩, right, _, hq, eq⟩ := And.intro hp hq
    --> left : p % 4 ≠ 3;  hp : IsColumn count (fun m => column (p * count + m)) (scale p) u w✝¹
    --> ep : doubt p = w✝¹ + if precise = 0 then √↑count / 2 else 0;  right : q % 4 ≠ 3
    --> hq : IsColumn count (fun m => column (q * count + m)) (scale q) v w✝
    --> eq : doubt q = w✝ + if precise = 0 then √↑count / 2 else 0
    simp only [dot, ep, eq, Nat.cast_mul]
    split_ifs
    --> h✝ : precise = 0
    --> ⊢ |∑ m ∈ range count, u m * v m - ↑half * (↑(∑ h ∈ range half, column_dot (short (p * half + h)) (short (q * half + h)) / half) - 2305843009213693952)| ≤ 1073741824 * (w✝¹ + √↑count / 2 + (w✝ + √↑count / 2)) + (w✝¹ + √↑count / 2) * (w✝ + √↑count / 2) + ↑half * ↑half
    · convert hp.words_near hq (half := half) rfl using 8 with n lt
      --> n : ℕ;  lt : n ∈ range half
      --> ⊢ column_dot (short (p * half + n)) (short (q * half + n)) = column_dot (columnWord count (fun m => column (p * count + m)) (scale p) n) (columnWord count (fun m => column (q * count + m)) (scale q) n)
      simp only [short, place_eq (mem_range.1 lt), left, right, ite_false, columnWord, columnCode]
    --> h✝ : ¬precise = 0
    --> ⊢ |∑ m ∈ range count, u m * v m - (∑ m ∈ range count, signed_value (column (p * count + m)) * signed_value (column (q * count + m))) / ↑(scale p) / ↑(scale q)| ≤ 1073741824 * (w✝¹ + 0 + (w✝ + 0)) + (w✝¹ + 0) * (w✝ + 0) + ↑half * ↑half
    · grw [add_zero, add_zero, ← hp.size.dot_near hq.size hp.near hq.near, ← mul_self_nonneg]
      --> ⊢ … ≤ |∑ m ∈ range count, u m * v m - ∑ m ∈ range count, signed_value (column (p * count + m)) / ↑(scale p) * (signed_value (column (q * count + m)) / ↑(scale q))| + 0
      simp only [div_mul_div_comm, ← sum_div, div_div, add_zero, le_rfl]
  have roots {m} (hm : m ∈ range count) (x y) :
      chordWeight (batchChord b m) * (x * y) = √(weight m) * x * (√(weight m) * y) := by
    rw [mul_mul_mul_comm, weights (mem_range.1 hm), Real.mul_self_sqrt (chordWeight_nonneg _)]
  -- Their sums over the second grade.
  refine fun k l => batchSeries_near
    (both := fun error r a k l => both error stretched r (4 * task stretched r k l + a))
    (fun r hr => ⟨(shallow r hr).1, fun m hm i j k l => ?_⟩)
    (fun r hr a ha k₁ l₁ lt i j k l le => ?_) le
  --> le : i✝ + j✝ ≤ 4;  r : ℕ;  hr : r < batch_grades b;  m : ℕ;  hm : m < batchSize b;  k l : ℕ
  --> ⊢ (if i + j = 2 then batch_levels b r else deepest) ≤ k + l → duetSeries stretched (batchChord b m) r i j k l = 0
  · split_ifs with two
    --> two : i + j = 2  ⊢ batch_levels b r ≤ k + l → duetSeries stretched (batchChord b m) r i j k l = 0
    exacts [squares hm hr two,
      fun le => by simp only [singles hm two, unowned hm late le, ite_false, ite_self]]
  --> le✝ : i✝ + j✝ ≤ 4;  r : ℕ;  hr : r < batch_grades b;  a : ℕ;  ha : a ≤ 2;  k₁ l₁ : ℕ
  --> lt : k₁ + l₁ < batch_levels b r;  k l : ℕ;  le : i + j ≤ 2
  --> ⊢ |bothSeries b stretched r a k₁ l₁ i j k l - both 0 stretched r (4 * task stretched r k₁ l₁ + a) i j k l| ≤ both 1 stretched r (4 * task stretched r k₁ l₁ + a) i j k l
  obtain ⟨u, holds, eq⟩ := columns hr (Nat.sub_add_cancel ha) lt
  --> u : ℕ → ℝ;  holds : Holds (4 * task stretched r k₁ l₁ + a) u
  --> eq : ∀ (m : ℕ), √(weight m) * duetSeries stretched (batchChord b m) r (2 - a) a k₁ l₁ = unit (4 * task stretched r k₁ l₁ + a) * u m
  generalize 4 * task stretched r k₁ l₁ + a = p at holds eq
  --> p : ℕ;  holds : Holds p u
  --> eq : ∀ (m : ℕ), √(weight m) * duetSeries stretched (batchChord b m) r (2 - a) a k₁ l₁ = unit p * u m
  --> ⊢ |bothSeries b stretched r a k₁ l₁ i j k l - both 0 stretched r p i j k l| ≤ both 1 stretched r p i j k l
  rw [show bothSeries .. = unit p * ∑ s ∈ range grades, grade_chance (batch_rarest b) r s *
      ∑ m ∈ range count, u m * (√(weight m) * duetSeries stretched (batchChord b m) s i j k l) by
    simp only [bothSeries, mul_sum]
    --> ⊢ ∑ x ∈ range (batch_grades b), ∑ i_1 ∈ range (batchSize b), grade_chance (batch_rarest b) r x * (chordWeight (batchChord b i_1) * (duetSeries stretched (batchChord b i_1) r (2 - a) a k₁ l₁ * duetSeries stretched (batchChord b i_1) x i j k l)) = ∑ x ∈ range grades, ∑ i_1 ∈ range count, unit p * (grade_chance (batch_rarest b) r x * (u i_1 * (√(weight i_1) * duetSeries stretched (batchChord b i_1) x i j k l)))
    exact sum_congr rfl fun s _ => sum_congr rfl fun m hm => by rw [roots hm, eq]; /-> s : ℕ;  x✝ : s ∈ range grades;  m : ℕ;  hm : m ∈ range count  ⊢ grade_chance (batch_rarest b) r s * (unit p * u m * (√(weight m) * duetSeries stretched (batchChord b m) s i j k l)) = unit p * (grade_chance (batch_rarest b) r s * (u m * (√(weight m) * duetSeries stretched (batchChord b m) s i j k l))) -/ ring]
  --> ⊢ |unit p * ∑ s ∈ range grades, grade_chance (batch_rarest b) r s * ∑ m ∈ range count, u m * (√(weight m) * duetSeries stretched (batchChord b m) s i j k l) - both 0 stretched r p i j k l| ≤ both 1 stretched r p i j k l
  refine abs_scaled_sub_le (units p) ?_
  have chance (s) :=
    (abs_of_nonneg (grade_chance_nonneg (n := batch_rarest b) (r := r) (s := s))).le
  --> chance : ∀ (s : ℕ), |grade_chance (batch_rarest b) r s| ≤ grade_chance (batch_rarest b) r s  ⊢ (long)
  by_cases two : i + j = 2 <;> simp only [two, ite_true, one_ne_zero, zero_ne_one, ite_false]
  --> two : i + j = 2  ⊢ (long)
  · refine abs_sum_sub_sum_le fun s hs => ?_
    --> s : ℕ;  hs : s ∈ range grades  ⊢ (long)
    rw [mem_range] at hs
    --> hs : s < grades  ⊢ (long)
    split_ifs with counts
    --> counts : k + l < batch_levels b s ∧ (r = 1 ∨ s ≠ 1)
    --> ⊢ |… - grade_chance (batch_rarest b) r s * unit (4 * task stretched s k l + j) * dot p (4 * task stretched s k l + j)| ≤ grade_chance (batch_rarest b) r s * unit (4 * task stretched s k l + j) * (1073741824 * (doubt p + doubt (4 * task stretched s k l + j)) + doubt p * doubt (4 * task stretched s k l + j) + ↑(half * half))
    · obtain ⟨v, second, eq⟩ := columns hs two counts.1
      --> v : ℕ → ℝ;  second : Holds (4 * task stretched s k l + j) v
      --> eq : ∀ (m : ℕ), √(weight m) * duetSeries stretched (batchChord b m) s i j k l = unit (4 * task stretched s k l + j) * v m
      simp only [eq, mul_left_comm (u _), ← mul_sum, mul_assoc (grade_chance ..)]
      --> ⊢ |grade_chance (batch_rarest b) r s * (unit (4 * task stretched s k l + j) * ∑ i ∈ range count, u i * v i) - grade_chance (batch_rarest b) r s * (unit (4 * task stretched s k l + j) * …)| ≤ grade_chance (batch_rarest b) r s * (unit (4 * task stretched s k l + j) * …)
      exact abs_scaled_sub_le (chance s) (abs_scaled_sub_le (units _) (dots holds second))
    --> counts : ¬(k + l < batch_levels b s ∧ (r = 1 ∨ s ≠ 1))  ⊢ |… - 0| ≤ 0
    obtain late | never : batch_levels b s ≤ k + l ∨ r ≠ 1 ∧ s = 1 := by omega
    · simp [sum_range, squares (Fin.is_lt _) hs two late]
    · simp [grade_chance, never]
  --> two : ¬i + j = 2
  --> ⊢ |… - if owned (k + l) = 0 ∨ i + j = 0 ∧ k + l ≠ 0 then 0 else grade_chance (batch_rarest b) r 0 * ((∑ m ∈ range count, signed_value (column (p * count + m)) * single stretched i j k l m) / ↑(scale p))| ≤ if owned (k + l) = 0 ∨ i + j = 0 ∧ k + l ≠ 0 then 0 else grade_chance (batch_rarest b) r 0 * (doubt p * singleNorm stretched i j k l)
  rw [sum_eq_single_of_mem 0 (mem_range.2 hr.pos) fun s _ ne => by
    --> s : ℕ;  x✝ : s ∈ range (batch_grades b);  ne : s ≠ 0
    --> ⊢ grade_chance (batch_rarest b) r s * ∑ m ∈ range count, u m * (√(weight m) * duetSeries stretched (batchChord b m) s i j k l) = 0
    simp [sum_range, singles (Fin.is_lt _) two, ne]]
  --> ⊢ |grade_chance (batch_rarest b) r 0 * ∑ m ∈ range count, u m * (√(weight m) * duetSeries stretched (batchChord b m) 0 i j k l) - …| ≤ …
  split_ifs with none
  --> none : owned (k + l) = 0 ∨ i + j = 0 ∧ k + l ≠ 0  ⊢ |… - 0| ≤ 0
  · obtain none | const := none
    --> none : owned (k + l) = 0
    · simp [sum_range, singles (Fin.is_lt _) two, unowned (Fin.is_lt _) none]
    --> const : i + j = 0 ∧ k + l ≠ 0
    · simp [duetSeries, quartet_jet, const, -Nat.add_eq_zero_iff, Nat.add_eq_zero_iff (n := k + l)]
  --> none : ¬(owned (k + l) = 0 ∨ i + j = 0 ∧ k + l ≠ 0)
  --> ⊢ |grade_chance (batch_rarest b) r 0 * ∑ m ∈ range count, u m * (√(weight m) * duetSeries stretched (batchChord b m) 0 i j k l) - grade_chance (batch_rarest b) r 0 * ((∑ m ∈ range count, signed_value (column (p * count + m)) * single stretched i j k l m) / ↑(scale p))| ≤ grade_chance (batch_rarest b) r 0 * (doubt p * singleNorm stretched i j k l)
  obtain ⟨-, d, holds, eq⟩ := holds
  --> d : ℝ;  holds : IsColumn count (fun m => column (p * count + m)) (scale p) u d
  --> eq : doubt p = d + if precise = 0 then √↑count / 2 else 0
  refine abs_scaled_sub_le (chance 0) <| .trans (le_of_eq ?_) <|
    Short.dot (holds.near.trans (eq ▸ le_add_of_nonneg_right (by positivity))) le_rfl
  --> ⊢ |… - … / ↑(scale p)| = |∑ m ∈ range count, (u - fun m => signed_value (column (p * count + m)) / ↑(scale p)) m * single stretched i j k l m|
  rw [sum_div, ← sum_sub_distrib]
  --> ⊢ |∑ x ∈ range count, (u x * (√(weight x) * duetSeries stretched (batchChord b x) 0 i j k l) - signed_value (column (p * count + x)) * single stretched i j k l x / ↑(scale p))| = …
  refine congrArg _ (sum_congr rfl fun m hm => ?_)
  --> m : ℕ;  hm : m ∈ range count
  --> ⊢ u m * (√(weight m) * duetSeries stretched (batchChord b m) 0 i j k l) - … * single stretched i j k l m / ↑(scale p) = (u - fun m => signed_value (column (p * count + m)) / ↑(scale p)) m * single stretched i j k l m
  simp only [single, singles (mem_range.1 hm) two, le.lt_of_ne two, true_and, ite_true,
    Pi.sub_apply]
  split_ifs <;> ring

/-- **The moments of the probe of order 4**, with or without a stretch across `z`. -/
theorem knowsMoment : KnowsMoment (probe_full stretched) probe_exact (fun a =>
    across (probeFrame probe_exact) (voice_stretch stretched) (probed bendPoly probe_exact a))
      i j := by
  refine ⟨_, fun s t => .trans ?_ (((h.hasSeries_bare hs le).add
    (.sum fun _ hb => h.hasSeries_batch hs le (mem_range.1 hb))).eq s t), ?_⟩
  --> s t : ℝ
  --> ⊢ mean ((tilt (probeTilt probe_exact s t)) (… 0 ^ i * (fun a => (across (probeFrame probe_exact) (voice_stretch stretched)) (probed bendPoly probe_exact a)) 1 ^ j)) = mean (notePart stretched s t 0) ^ i * mean (notePart stretched s t 1) ^ j + ∑ i_1 ∈ range batch_count, batchValue i_1 stretched i j s t
  · rw [← h.mean_eq hs le, ← h.mean_inNotes (e := tone_deep / 2)]
    --> ⊢ mean ((inNotes (tone_deep / 2)) …) = mean (notePart stretched s t 0 ^ i * notePart stretched s t 1 ^ j)
    simp only [map_mul, map_pow, notePart, tiltedPart]
  -- The batches' claims add up to the claimed moment, so we can use the triangle inequality.
  --> ⊢ √(∑ k ∈ range (probe_size (i + j)), ∑ l ∈ range (probe_size (i + j)), ↑k ! * ↑l ! * (quartet_bare stretched i j k l + ∑ i_1 ∈ range batch_count, batchSeries i_1 stretched i j k l - probe_moment (probe_full stretched) i j k l) ^ 2) ≤ probe_error (probe_full stretched) (i + j)
  have debts (c : ℕ → ℝ) (k l) : quartet_bare stretched i j k l + ∑ b ∈ range batch_count, c b -
      probe_moment (probe_full stretched) i j k l =
        ∑ b ∈ range batch_count, (c b - batch_debt b stretched i j k l) := by
    simp [batch_debt, sum_add_distrib, h.cover.1]
    --> ⊢ … = ∑ b ∈ range batch_count, c b - (probe_moment (probe_full stretched) i j k l - quartet_bare stretched i j k l)
    ring
  have weighted (I : Finset ℕ) :
      IsWeighted fun f : ℕ × ℕ → ℝ => ∑ k ∈ I, ∑ l ∈ I, k ! * l ! * f (k, l) :=
    ⟨I ×ˢ I, fun x => √(x.1 !) * √(x.2 !), by simp [sum_product, mul_pow]⟩
  simp only [debts]
  --> ⊢ √(∑ x ∈ range (probe_size (i + j)), ∑ x_1 ∈ range (probe_size (i + j)), ↑x ! * ↑x_1 ! * (∑ b ∈ range batch_count, (batchSeries b stretched i j x x_1 - batch_debt b stretched i j x x_1)) ^ 2) ≤ …
  refine ((weighted _).sqrt_sum_le _
    fun b x => batchSeries b _ i j x.1 x.2 - batch_debt b _ i j x.1 x.2).trans ?_
  --> ⊢ ∑ k ∈ range batch_count, √(∑ k_1 ∈ range (probe_size (i + j)), ∑ l ∈ range (probe_size (i + j)), ↑k_1 ! * ↑l ! * (fun x => (batchSeries k stretched i j x.1 x.2 - batch_debt k stretched i j x.1 x.2) ^ 2) (k_1, l)) ≤ …
  rw [← div_le_one (h.errors.1 _ hs _ (by omega)), sum_div]
  --> ⊢ ∑ i_1 ∈ range batch_count, √(∑ k ∈ range (probe_size (i + j)), ∑ l ∈ range (probe_size (i + j)), ↑k ! * ↑l ! * (fun x => (batchSeries i_1 stretched i j x.1 x.2 - batch_debt i_1 stretched i j x.1 x.2) ^ 2) (k, l)) / … ≤ 1
  exact (sum_le_sum fun _ hb => h.batch_near hs le (mem_range.1 hb)).trans h.errors.2

end QuartetFacts

end Jellium.Flow

end Flow.BatchFacts

section Flow.StateFacts

/-! # All that the certificate shows about the state

We add the one block of the divergence that the loops left out. Then we have the flow's kinetic
energy, and all the moments of its probes. -/

open Numerics Finset MvPolynomial Jellium.Crystal

namespace Jellium.Flow

variable {a c : Fin lattice_dim} {μ : Multiset (Var lattice_dim)}

open Classical in
/-- What the loops pay for one term of the divergence. -/
noncomputable def dueCost (ν : Multiset ℕ) : ℝ :=
  letI m := ν.map pairs.slot
  if IsDue m then patternWeight m * (lineWeight ν * productJet 0 2 ν ^ 2) else 0

theorem dueCost_nonneg (ν) : 0 ≤ dueCost ν := by
  unfold dueCost patternWeight
  --> ⊢ 0 ≤ if IsDue (Multiset.map pairs.slot ν) then shapeWeight (Multiset.map siteOf (Multiset.map pairs.slot ν)) (Multiset.map siteOf (noisePart (Multiset.map pairs.slot ν))) / ↑(noisePart (Multiset.map pairs.slot ν)).card * (lineWeight ν * productJet 0 2 ν ^ 2) else 0
  split_ifs
  --> h✝ : IsDue (Multiset.map pairs.slot ν)
  --> ⊢ 0 ≤ shapeWeight (Multiset.map siteOf (Multiset.map pairs.slot ν)) (Multiset.map siteOf (noisePart (Multiset.map pairs.slot ν))) / ↑(noisePart (Multiset.map pairs.slot ν)).card * (lineWeight ν * productJet 0 2 ν ^ 2)
  exacts [mul_nonneg (div_nonneg leadShare_nonneg (by simp)) (by positivity [lineWeight_pos ν]),
    le_rfl]

namespace KineticFacts

variable (h : KineticFacts)
include h

/-- The certificate's total covers all those terms. -/
theorem sumLe_dueCost : SumLe dueCost (surveyUnit * kinetic_total) := by
  classical
  intro S
  --> S : Finset (Multiset ℕ)  ⊢ ∑ i ∈ S, dueCost i ≤ surveyUnit * ↑kinetic_total
  grw [← h.pays ((S.image (.map pairs.slot)).filter IsDue) (by grind), sum_filter,
    sum_le_sum_of_subset_of_nonneg (s := S) (t := (S.image (.map pairs.slot)).biUnion pairs.block)
      (fun _ mem => mem_biUnion.2 ⟨_, mem_image_of_mem _ mem, pairs.mem_block.2 rfl⟩)
      fun ν _ _ => dueCost_nonneg ν, sum_fibres pairs.mem_block]
  --> ⊢ ∑ k ∈ image (Multiset.map pairs.slot) S, ∑ i ∈ pairs.block k, dueCost i ≤ ∑ a ∈ image (Multiset.map pairs.slot) S, if IsDue a then patternWeight a * blockValue a else 0
  refine sum_le_sum fun m _ => ?_
  --> m : Multiset ℕ;  x✝ : m ∈ image (Multiset.map pairs.slot) S
  --> ⊢ ∑ i ∈ pairs.block m, dueCost i ≤ if IsDue m then patternWeight m * blockValue m else 0
  rw [blockValue, lineSum, mul_sum, ite_sum_zero]
  --> ⊢ ∑ i ∈ pairs.block m, dueCost i ≤ ∑ x ∈ pairs.block m, if IsDue m then patternWeight m * (lineWeight x * productJet 0 2 x ^ 2) else 0
  exact sum_le_sum fun ν mem => by rw [dueCost, pairs.mem_block.1 mem]

theorem label_mark : label (0, true, c) = markLabel c := by
  grind [h.label_eq (v := (0, true, c)) .zero, letter, slotNumber, markLabel, slot_mark,
    site_origin_eq]

/-- The squares of the origin's `ξ`. -/
theorem square_le : termCost stateField {(0, true, a), (0, true, c)} ≤ kinetic_square a c := by
  have cursor (c : Fin _) := h.spell_mark (h.lt_total 2) (c := c) <| by
    --> c : Fin ?m.23  ⊢ dict_step 2 0 (2 * slot_mark + ↑c) < dict_size 2
    simpa [dict_twin] using (h.leads.2 c (h.axis_lt c)).2 0 (h.counts 0 (h.lt_total 0)).1
  --> cursor : ∀ (c : Fin lattice_dim), spell (mark_cursor 2 ↑c) = {markLabel ↑c}
  have near := h.encloses_survey (spells_zero (p := mark_cursor 2 a) (q := mark_cursor 2 c) le_rfl)
  --> near : Encloses 2199023255552 (survey_tally (mark_cursor 2 ↑a) (mark_cursor 2 ↑c) 0) (lineWeight (spell (mark_cursor 2 ↑a) + spell (mark_cursor 2 ↑c)) * productJet 0 2 (spell (mark_cursor 2 ↑a) + spell (mark_cursor 2 ↑c)) / product_unit 0 2)
  rw [cursor, cursor, ← h.label_mark, ← h.label_mark, ← Multiset.map_singleton label,
    ← Multiset.map_singleton label, ← Multiset.map_add, lineWeight_map h.label_bijective.1] at near
  --> near : Encloses 2199023255552 … (lineWeight ({(0, true, a)} + {(0, true, c)}) * productJet 0 2 (Multiset.map label ({(0, true, a)} + {(0, true, c)})) / product_unit 0 2)
  have bound {x centre radius U : ℝ} (pos : 0 < U) (near : |x / U - centre| ≤ radius) (e : ℝ) :
      (x + e) ^ 2 ≤ (|U * centre + e| + U * radius) ^ 2 := by
    grw [← near, ← abs_of_pos pos, ← abs_mul, ← abs_add_le, sq_abs, abs_of_pos pos]
    --> ⊢ (x + e) ^ 2 ≤ (U * centre + e + U * (x / U - centre)) ^ 2
    exact le_of_eq (by field)
  rw [termCost, h.divJet_eq (by simp [Inside, h.near_mono near_zero]), kinetic_square]
  split_ifs with same <;> grw [← bound (h.unit_pos .of_lt) near] <;> rw [Fin.val_inj] at same <;>
    apply le_of_eq <;> simp [← Multiset.cons_zero, lineWeight_cons, markSum_cons, noiseSites_cons,
      same, eq_comm (a := c), -Multiset.add_cons]
  --> same : a = c
  --> ⊢ (1 + 1)⁻¹ * (productJet 0 2 (label (0, true, c) ::ₘ label (0, true, c) ::ₘ 0) + (flow_noise⁻¹ + flow_noise⁻¹)) ^ 2 / 2 = ((1 + 1)⁻¹ * productJet 0 2 (label (0, true, c) ::ₘ label (0, true, c) ::ₘ 0) + flow_noise⁻¹) ^ 2
  ring

/-- All the other terms whose highest `ξ` is at the origin. -/
theorem le_dueCost (origin : 0 ∈ noiseSites μ) (top : ∀ i ∈ noiseSites μ, boxHeight site_box i ≤ 0)
    (other : ∀ a c, μ ≠ {(0, true, a), (0, true, c)}) :
    shapeWeight (μ.map (·.1)) (noiseSites μ) * termCost stateField μ ≤ dueCost (μ.map label) := by
  by_cases ne : divJet stateField μ = 0
  --> ne : divJet stateField μ = 0
  · simp [termCost, ne, dueCost_nonneg]
  --> ne : ¬divJet stateField μ = 0
  by_cases leads : shapeWeight (μ.map (·.1)) (noiseSites μ) = 0
  --> leads : shapeWeight (Multiset.map (fun x => x.1) μ) (noiseSites μ) = 0
  · simp [leads, dueCost_nonneg]
  --> leads : ¬shapeWeight (Multiset.map (fun x => x.1) μ) (noiseSites μ) = 0
  have inside := h.inside ne origin
  --> inside : ∀ u ∈ μ, Inside u
  have slot (v mem) := h.label_slot (h.numbered (inside v mem).1)
  --> slot : ∀ v ∈ μ, (slot_mark ≤ label v / 2 ↔ v.2.1 = true) ∧ label v / 2 = siteNumber v.1 + if v.2.1 = true then slot_mark else site_origin
  have value : divJet stateField μ = productJet 0 2 (μ.map label) := by
    refine (h.divJet_eq inside).trans (add_eq_left.2 (by_contra fun ne => ?_))
    --> ne : ¬markSum (fun v ν => if v.2.1 = true ∧ ν = {v} then flow_noise⁻¹ else 0) μ = 0  ⊢ False
    obtain ⟨⟨i, b, c⟩, ν, rfl, marked⟩ := exists_of_markSum_ne_zero ne
    --> i : Site lattice_dim;  b : Bool;  c : Fin lattice_dim;  ν : Multiset (Var lattice_dim)
    --> marked : (if (i, b, c).2.1 = true ∧ ν = {(i, b, c)} then flow_noise⁻¹ else 0) ≠ 0
    --> origin : 0 ∈ noiseSites ((i, b, c) ::ₘ ν)
    --> top : ∀ i_1 ∈ noiseSites ((i, b, c) ::ₘ ν), (boxHeight site_box) i_1 ≤ 0
    --> other : ∀ (a c_1 : Fin lattice_dim), (i, b, c) ::ₘ ν ≠ {(0, true, a), (0, true, c_1)}
    --> ne✝ : ¬divJet stateField ((i, b, c) ::ₘ ν) = 0
    --> leads : ¬shapeWeight (Multiset.map (fun x => x.1) ((i, b, c) ::ₘ ν)) (noiseSites ((i, b, c) ::ₘ ν)) = 0
    --> inside : ∀ u ∈ (i, b, c) ::ₘ ν, Inside u;  slot : ∀ v ∈ (i, b, c) ::ₘ ν, …
    --> ne : ¬markSum (fun v ν => if v.2.1 = true ∧ ν = {v} then flow_noise⁻¹ else 0) ((i, b, c) ::ₘ ν) = 0
    obtain ⟨⟨⟩, rfl⟩ := (ite_ne_right_iff.1 marked).1
    --> marked : (if (i, true, c).2.1 = true ∧ {(i, true, c)} = {(i, true, c)} then flow_noise⁻¹ else 0) ≠ 0
    --> origin : 0 ∈ noiseSites ((i, true, c) ::ₘ {(i, true, c)})
    --> top : ∀ i_1 ∈ noiseSites ((i, true, c) ::ₘ {(i, true, c)}), (boxHeight site_box) i_1 ≤ 0
    --> other : ∀ (a c_1 : Fin lattice_dim), (i, true, c) ::ₘ {(i, true, c)} ≠ {(0, true, a), (0, true, c_1)}
    --> ne✝ : ¬divJet stateField ((i, true, c) ::ₘ {(i, true, c)}) = 0
    --> leads : ¬shapeWeight (Multiset.map (fun x => x.1) ((i, true, c) ::ₘ {(i, true, c)})) (noiseSites ((i, true, c) ::ₘ {(i, true, c)})) = 0
    --> inside : ∀ u ∈ (i, true, c) ::ₘ {(i, true, c)}, Inside u
    --> slot : ∀ v ∈ (i, true, c) ::ₘ {(i, true, c)}, …
    --> ne : ¬markSum (fun v ν => if v.2.1 = true ∧ ν = {v} then flow_noise⁻¹ else 0) ((i, true, c) ::ₘ {(i, true, c)}) = 0
    obtain rfl : 0 = i := by simpa [← Multiset.cons_zero, noiseSites_cons] using origin
    exact other c c rfl
  set m := (μ.map label).map pairs.slot
  have sites : m.map siteOf = μ.map (·.1) := (siteOf_pattern _).trans (by simp [h.siteOf_label])
  have noise : (noisePart m).map siteOf = noiseSites μ := by
    rw [noisePart, Multiset.filter_map, siteOf_pattern, Multiset.filter_map]
    --> ⊢ Multiset.map siteOf (Multiset.map label (Multiset.filter (((fun x => slot_mark ≤ x / 2) ∘ pairs.slot) ∘ label) μ)) = noiseSites μ
    simp +contextual [h.siteOf_label, noiseSites, (slot _ _).1]
  -- The weights agree, so it is enough that the term's pattern is due.
  suffices due : IsDue m by
    --> due : IsDue m
    rw [dueCost, ite_eq_left due, patternWeight, sites, ← Multiset.card_map siteOf, noise, termCost,
      value, lineWeight_map h.label_bijective.1]
    --> ⊢ … * (lineWeight μ * productJet 0 2 (Multiset.map label μ) ^ 2 / ↑(noiseSites μ).card) ≤ shapeWeight (Multiset.map (fun x => x.1) μ) (noiseSites μ) / ↑(noiseSites μ).card * (lineWeight μ * productJet 0 2 (Multiset.map label μ) ^ 2)
    exact le_of_eq (by ring)
  refine ⟨?_, ?_, by rwa [sites, noise], fun eq => ?_,
    sum_pos' (fun ν _ => mul_nonneg (lineWeight_pos ν).le (sq_nonneg _))
      ⟨_, pairs.mem_block.2 rfl, mul_pos (lineWeight_pos _) (sq_pos_of_ne_zero (value ▸ ne))⟩⟩
  --> ⊢ m.sup / 2 = slot_mark + site_origin
  · obtain ⟨c, mem⟩ : ∃ c, (0, true, c) ∈ μ := by simpa [noiseSites] using origin
    have low := Multiset.le_sup (Multiset.mem_map_of_mem label mem)
    --> low : label (0, true, c) ≤ (Multiset.map label μ).sup
    have high : (μ.map label).sup ≤ markLabel 1 :=
      Multiset.sup_le.2 <| Multiset.forall_mem_map_iff.2 fun v mem => by
      --> v : Var lattice_dim;  mem : v ∈ μ  ⊢ label v ≤ markLabel 1
      have := fun noise => top v.1 (Multiset.mem_map_of_mem _ (Multiset.mem_filter.2 ⟨mem, noise⟩))
      --> this : v.2.1 = true → (boxHeight site_box) v.1 ≤ 0
      grind only [slot v mem, markLabel, boxHeight_eq (h.numbered (inside v mem).1)]
    rw [sup_pattern]
    --> ⊢ (Multiset.map label μ).sup / 2 = slot_mark + site_origin
    grind only [h.label_mark (c := c), markLabel]
  --> ⊢ ∀ v ∈ m, Near 3 (siteOf v) ∧ (slot_mark ≤ v / 2 → Near 2 (siteOf v))
  · simp only [m, Multiset.forall_mem_map_iff]
    --> ⊢ ∀ x ∈ μ, Near 3 (siteOf (pairs.slot (label x))) ∧ (slot_mark ≤ pairs.slot (label x) / 2 → Near 2 (siteOf (pairs.slot (label x))))
    intro v mem
    --> v : Var lattice_dim;  mem : v ∈ μ
    --> ⊢ Near 3 (siteOf (pairs.slot (label v))) ∧ (slot_mark ≤ pairs.slot (label v) / 2 → Near 2 (siteOf (pairs.slot (label v))))
    rw [show siteOf _ = siteOf (label v) by simp [siteOf], h.siteOf_label]
    --> ⊢ Near 3 v.1 ∧ (slot_mark ≤ pairs.slot (label v) / 2 → Near 2 v.1)
    simpa [(slot v mem).1, Inside] using inside v mem
  -- The one block that is left out has only the squares of the origin's `ξ`.
  --> eq : m = {markLabel 0} + {markLabel 0}  ⊢ False
  have mark (v) (mem : v ∈ μ) : v = (0, true, v.2.2) := h.label_bijective.1 <| by
    --> v : Var lattice_dim;  mem : v ∈ μ  ⊢ label v = label (0, true, v.2.2)
    have : pairs.slot (label v) ∈ m := Multiset.mem_map_of_mem _ (Multiset.mem_map_of_mem _ mem)
    replace : label v / 2 = slot_mark + site_origin := by simpa [eq, markLabel] using this
    rw [h.label_mark, markLabel, ← this, ← h.label_div.2, Nat.div_add_mod]
  obtain ⟨v, w, pair⟩ := (Multiset.card_eq_two (s := μ)).1 (by simpa [m] using congr(($eq).card))
  --> v w : Var lattice_dim;  pair : μ = {v, w}
  exact other v.2.2 w.2.2 (by rwa [← mark v (by simp [pair]), ← mark w (by simp [pair])])

/-- **The kinetic energy.** -/
theorem isFlow : IsFlow crystal flowPoly flow_noise flow_radius flow_kinetic := by
  refine isFlow_of_push (W := pushPoly) h.extent.1 h.extent.2.1 (fun c v ne => ?_)
    (by simp +contextual [jet_statePart]) ?_
  --> c : Fin lattice_dim;  v : Var lattice_dim;  ne : (pderiv v) (flowPoly c) ≠ 0
  --> ⊢ ‖(sitePos crystal) v.1‖ ≤ flow_radius ∧ v.2.1 = false
  · obtain ⟨ν, ne⟩ := exists_jet_ne_zero ((derivs_zero (pderiv v _)).trans_ne ne)
    --> ν : Multiset (Var lattice_dim);  ne : (jet (0 + ν)) ((pderiv v) (flowPoly c)) ≠ 0
    rw [← jet_cons, ← shift_zero (flowPoly c)] at ne
    --> ne : (jet (v ::ₘ (0 + ν))) ((shift 0) (flowPoly c)) ≠ 0
    obtain ⟨free, near⟩ := h.near_of_jet ne
    --> free : (noiseSites (v ::ₘ (0 + ν))).card = 0;  near : ∀ v_1 ∈ v ::ₘ (0 + ν), Near 1 (v_1.1 - 0)
    exact ⟨by simpa [Near] using near v (by simp),
      noiseSites_eq_zero.1 (Multiset.card_eq_zero.1 free) v (by simp)⟩
  -- Each leading term is either due, or one of the three squares.
  --> ⊢ SumLe (fun μ => noiseShare 0 μ * termCost (fullField flowPoly pushPoly flow_noise) μ) (8 * flow_kinetic)
  let square (ν : Multiset ℕ) (a c) :=
    if ν = {markLabel a, markLabel c} then kinetic_square a c else 0
  have pos (a c) : 0 ≤ kinetic_square a c := by rw [kinetic_square]; positivity
  have nonneg (ν a c) : 0 ≤ square ν a c := ite_nonneg (pos a c) le_rfl
  have row (ν a) := sum_nonneg (s := range (a + 1)) fun c _ => nonneg ν a c
  --> row : ∀ (ν : Multiset ℕ) (a : ℕ), 0 ≤ ∑ i ∈ range (a + 1), square ν a i
  have all (ν) := sum_nonneg (s := range 2) fun a _ => row ν a
  --> all : ∀ (ν : Multiset ℕ), 0 ≤ ∑ i ∈ range 2, ∑ i_1 ∈ range (i + 1), square ν i i_1
  have squares (a c) : SumLe (square · a c) (kinetic_square a c) := fun S => by
    --> a c : ℕ;  S : Finset (Multiset ℕ)  ⊢ ∑ i ∈ S, (fun x => square x a c) i ≤ kinetic_square a c
    simp [square, apply_ite (· ≤ kinetic_square a c), pos]
  rw [flow_kinetic, mul_div_cancel₀ _ (by simp)]
  --> ⊢ SumLe … ((256 * product_unit 0 2) ^ 2 * ↑kinetic_total + ∑ a ∈ range 2, ∑ c ∈ range (a + 1), kinetic_square a c)
  refine h.sumLe isStationary_fullField
    (fun g hg => (h.isSymmetric _ g hg).fullField (h.isSymmetric _ g hg))
    ((h.sumLe_dueCost.add (.sum fun a _ => .sum fun c _ => squares a c)).comp
      (Multiset.map_injective h.label_bijective.1))
    (fun _ => add_nonneg (dueCost_nonneg _) (all _)) fun μ origin top => ?_
  --> μ : Multiset (Var lattice_dim);  origin : 0 ∈ noiseSites μ
  --> top : ∀ i ∈ noiseSites μ, (boxHeight site_box) i ≤ 0
  --> ⊢ shapeWeight (Multiset.map (fun x => x.1) μ) (noiseSites μ) * termCost (fullField (statePart fun x k => k = 0) (statePart fun x k => k ≠ 0) flow_noise) μ ≤ ((dueCost + fun x => ∑ k ∈ range 2, ∑ k_1 ∈ range (k + 1), square x k k_1) ∘ Multiset.map label) μ
  by_cases! other : ∀ a c, c ≤ a → μ ≠ {(0, true, a), (0, true, c)}
  --> other : ∀ (a c : Fin lattice_dim), c ≤ a → μ ≠ {(0, true, a), (0, true, c)}
  · exact le_add_of_le_of_nonneg (h.le_dueCost origin top fun a c =>
      (le_total c a).elim (other a c) (Multiset.pair_comm .. ▸ other c a)) (all _)
  --> other : ∃ a, ∃ c ≤ a, μ = {(0, true, a), (0, true, c)}
  obtain ⟨a, c, le, rfl⟩ := other
  --> a c : Fin lattice_dim;  le : c ≤ a;  origin : 0 ∈ noiseSites {(0, true, a), (0, true, c)}
  --> top : ∀ i ∈ noiseSites {(0, true, a), (0, true, c)}, (boxHeight site_box) i ≤ 0
  --> ⊢ shapeWeight (Multiset.map (fun x => x.1) {(0, true, a), (0, true, c)}) (noiseSites {(0, true, a), (0, true, c)}) * termCost … {(0, true, a), (0, true, c)} ≤ … {(0, true, a), (0, true, c)}
  refine le_add_of_nonneg_of_le (dueCost_nonneg _) ?_
  --> ⊢ … ≤ (fun x => …) (Multiset.map label {(0, true, a), (0, true, c)})
  generalize eq : Multiset.map label _ = ν
  --> ν : Multiset ℕ;  eq : Multiset.map label {(0, true, a), (0, true, c)} = ν
  --> ⊢ shapeWeight (Multiset.map (fun x => x.1) {(0, true, a), (0, true, c)}) (noiseSites {(0, true, a), (0, true, c)}) * termCost (fullField (statePart fun x k => k = 0) (statePart fun x k => k ≠ 0) flow_noise) {(0, true, a), (0, true, c)} ≤ (fun x => ∑ k ∈ range 2, ∑ k_1 ∈ range (k + 1), square x k k_1) ν
  refine le_trans ?_ (single_le_sum (fun a _ => row ν a) (mem_range.2 (h.axis_lt a)))
  --> ⊢ … ≤ ∑ i ∈ range (↑a + 1), square ν (↑a) i
  refine le_trans ?_ (single_le_sum (fun c _ => nonneg ν a c) (mem_range_succ_iff.2 le))
  --> ⊢ … ≤ square ν ↑a ↑c
  simpa [square, ← eq, h.label_mark, shapeWeight, leadShare, shapeHash, powerSum, noiseSites,
    Multiset.filter_singleton, h.group.1.ne'] using h.square_le

/-- **The state**, with all that the potential energy needs to know about it. -/
theorem isProbedFlow (seconds : SecondFacts) (thirds : ThirdFacts) (fourths : FourthFacts)
    (quartets : QuartetFacts) : IsProbedFlow bendPoly flow_kinetic where
  toIsFlow := h.linearPart_add_bendPoly ▸ h.isFlow
  nonlinear c v := by simp [← jet_zero, ← jet_cons, jet_statePart]
  covariant g hg := ⟨h.linearPart_symmetric g hg, h.isSymmetric _ g hg⟩
  moment_near p hp i j le := by
    --> ⊢ KnowsMoment p p (probed bendPoly p) i j
    obtain low | rfl := ne_or_eq p probe_exact
    --> low : p ≠ probe_exact
    · refine ⟨_, h.mean_tilt hp i j, (em _).elim (seconds.seconds_near hp) fun _ => ?_⟩
      --> x✝ : ¬i + j ≤ 2
      --> ⊢ √(∑ k ∈ range (probe_size (i + j)), ∑ l ∈ range (probe_size (i + j)), ↑k.factorial * ↑l.factorial * (probeMoment p i j k l - probe_moment p i j k l) ^ 2) ≤ probe_error p (i + j)
      apply thirds.thirds_near <;> grind [probe_known, probe_order]
    --> hp : probe_exact < probe_count;  le : i + j ≤ probe_known probe_exact j
    --> ⊢ KnowsMoment probe_exact probe_exact (probed bendPoly probe_exact) i j
    simpa [probe_full, voice_stretch, (h.probes.isFrame hp).across_one] using
      quartets.knowsMoment two_pos (show i + j ≤ 4 by grind only [probe_known, probe_order])
  stretched_near i j le := by
    --> ⊢ KnowsMoment (probe_full 1) probe_exact (fun a => (across (probeFrame probe_exact) √(5 / 3)) (probeOf bendPoly probe_exact a)) i j
    simpa [voice_stretch, probed_plain quartets.probe.2.2.1] using
      quartets.knowsMoment one_lt_two le
  fourth_le _ := fourths.fourth_le
  reversal _ := seconds.reversal

end KineticFacts

end Jellium.Flow

end Flow.StateFacts

/-! # The bounds for our system -/

open Jellium Numerics

theorem cell_volume_eq : cell_volume = cellVolume edge := by
  rw [cellVolume, Matrix.det_fin_two]
  --> ⊢ cell_volume = |Matrix.of (fun k l => (edge k).ofLp l) 0 0 * Matrix.of (fun k l => (edge k).ofLp l) 1 1 - Matrix.of (fun k l => (edge k).ofLp l) 0 1 * Matrix.of (fun k l => (edge k).ofLp l) 1 0|
  rfl

theorem main : Facts → Claim (-0.024558080) ∧ ¬Claim (-0.024424327) := by
  rintro ⟨profiles1, profiles2, triples1, triples2, trees1, views1, views2, views3, views4,
    circuits1, circuits2, circuits3, charts1, charts2, charts3, charts4, charts5, sheaves1, meshes1,
    meshes2, patches1, patches2, patches3, patches4, patches5, patches6, patches7, ledger1, ledger2,
    matrices1, matrices2, sheets1, sheets2, sheets3, sheets4, stars1, stars2, stars3, crowding1,
    crowding2, crowding3, gas1, dictionary1, dictionary2, dictionary3, dictionary4, dictionary5,
    dictionary6, lattice1, lattice2, lattice3, lattice4, lattice5, cavity1, cavity2, cavity3,
    cavity4, cavity5, cavity6, symmetry1, symmetry2, symmetry3, symmetry4, symmetry5, symmetry6,
    symmetry7, flow1, flow2, flow3, flow4, flow5, flow6, flow7, flow8, probes1, probes2, probes3,
    probes4, legs1, legs2, folds1, folds2, mirrors1, mirrors2, mirrors3, unions1, notes1, notes2,
    notes3, tones1, voices1, voices2, chords1, chords2, quartets1, quartets2, quartets3, fields1,
    fields2, lanes1, thirds1, thirds2, fourths1, kinetic1, kinetic2, kinetic3, corners1, corners2,
    corners3, rough1, seconds1, seconds2, seconds3, seconds4, loose1, caps1, caps2, caps3, cells1,
    cells2, cells3, cells4, cells5, cells6, cells7, cells8, upper1, upper2, upper3, upper4,
    positive, coupling, lower, spare, upper, -⟩
  --> profiles1 : ∀ p < profile_count, (profile_kind p ≠ 1 ∨ leaf_fits (profile_left p) = 1) ∧ (profile_kind p ≠ 2 ∨ diagonal_fits (profile_left p) = 1)
  --> profiles2 : ∀ p < profile_count, profile_grade p 2 ≤ profile_trait p 2 ∧ profile_grade p 2 + 2 * profile_grade p 3 = profile_trait p 3 ∧ profile_grade p 3 < 2 * peg_count
  --> triples1 : ∀ r < row_count, ∀ move < 7, node_vanishes (RowIdentity r move) = 1
  --> triples2 : ∀ j < lemma_count, lemma_node j = Slabs (lemma_first j) (lemma_slabs j)
  --> trees1 : ∀ u < tree_count, tree_fits u = 1
  --> views1 : ∀ r < row_count, row_mirror (row_mirror r) = r ∧ ∀ v < 3, row_frame (row_mirror r) v = -row_frame r v ∧ row_order (row_mirror r) v = row_order r v
  --> views2 : ∀ w < 6 * tree_count, view_fits w = 1
  --> views3 : ∀ j < lemma_count, ∀ i < 24 * lemma_slabs j, lead_fits j (24 * lemma_first j + i) = 1
  --> views4 : ∀ j < lemma_count, ∀ a < lemma_rows j, ∀ b < lemma_rows j, ∀ i < pile_length part_feeds (lemma_part j (cube_entry a b)), feed_fits j (lemma_row j + a) (lemma_row j + b) (lemma_part j (cube_entry a b)) i = 1
  --> circuits1 : ∀ m < tier_count, ∀ s < 3, tier_high m s ≤ curve_count
  --> circuits2 : ∀ m < tier_count, ∀ i < tier_high m 8, i < tier_low m 8 ∨ view_wired m (i / 2) (i % 2) = 1
  --> circuits3 : ∀ j < lemma_count, ∀ a < lemma_rows j, ∀ b < lemma_rows j, part_wired (lemma_part j (cube_entry a b)) = 1
  --> charts1 : ∀ p < patch_count, ∀ d < 2, 0 ≤ patch_low p d ∧ patch_low p d < patch_high p d ∧ patch_high p d ≤ 1
  --> charts2 : ∀ p < patch_count, patch_warp p 2 0 = 0 ∧ ∀ d < 3, 4 * |patch_warp p d 0| + 8 * |patch_warp p d 1| ≤ 1
  --> charts3 : ∀ p < patch_count, ∀ s < 3, 0 < side_centre p s ∧ 0 < side_radius p s
  --> charts4 : 0 < arc_count ∧ 0 < zone_slices ∧ ∀ p < patch_count, ∀ d < 3, 0 < patch_depth p d
  --> charts5 : ∀ p < patch_count, ∀ d < 4, ∀ kx < slice_count d 0, ∀ ky < slice_count d 1, ∀ kt < slice_count d 2, slices_pass p d kx ky kt = 1
  --> sheaves1 : ∀ w < 6 * tree_count, ∀ i < view_buds w, sheaf_fits w (view_bud w i) = 1
  --> meshes1 : ∀ n < cheb_most + 1, cheb_lebesgue n (cheb_constant n) = 1
  --> meshes2 : ∀ p < patch_count, ∀ m < tier_count, ∀ d < 3, 0 < mesh_nodes p m d ∧ mesh_whole p m d ≤ cheb_most
  --> patches1 : ∀ i < join_count, ∀ v < 2, join_fits i v = 1
  --> patches2 : ∀ chart < 3, patch_whole chart < patch_count + join_count ∧ patch_chart (patch_whole chart) = chart ∧ ∀ d < 2, patch_low (patch_whole chart) d = 0 ∧ patch_high (patch_whole chart) d = 1
  --> patches3 : ∀ c < curve_count, curve_grade c 3 ≤ curve_highest
  --> patches4 : ∀ p < patch_count, 0 < patch_samples p ∧ ∀ s < 3, 0 < sample_depth p s ∧ sample_reach p s < 1 ∧ side_centre p s * sample_reach p s < 1
  --> patches5 : ∀ p < patch_count, ∀ m < tier_count, ∀ i < tier_high m 6, twist_noise (i / 2) ≤ patch_noise p
  --> patches6 : ∀ p < patch_count, ∀ j < lemma_count, cube_rows (patch_cube p j) = lemma_rows j ∧ ∀ a < lemma_rows j, ∀ b < lemma_rows j, cube_fits p j a b = 1
  --> patches7 : patches_pass patch_count = 1
  --> ledger1 : ∀ p < ledger_length, ledger_term p < ledger_length ∧ (p + 1 = ledger_length ∨ ledger_rank (ledger_term p) < ledger_rank (ledger_term (p + 1)))
  --> ledger2 : ∀ p < ledger_length, ledger_balance (p + 1) = 0 ∨ p + 1 ≠ ledger_length ∧ ledger_alike (ledger_term p) (ledger_term (p + 1)) = 1
  --> matrices1 : ∀ m < matrix_count, 2 < matrix_kind m ∨ ∀ a < matrix_size m, ∀ b < matrix_size m, ∀ t < 2, ∀ i < entry_length (entry_index m a b t), entry_fits m a b t (entry_profile (entry_index m a b t) i) = 1
  --> matrices2 : ∀ m < matrix_count, matrix_kind m ≠ 0 ∨ psd (matrix_size m) fun a b => matrix_constant m a b
  --> sheets1 : ∀ m < matrix_count, ∀ d < 3, ∀ v < 2, matrix_kind m ≠ min d 1 + 1 ∨ (∑ h ∈ Finset.range sheet_count, if sheet_matrix h = m ∧ sheet_domain h = d ∧ sheet_parity h = v then 1 else 0) ≠ 0
  --> sheets2 : ∀ h < sheet_count, ∀ a < sheet_size h, 0 < sheet_scale h a ∧ ∀ b < sheet_size h, strip_sheet (strip_index h a b) = h ∧ ∀ t < 2, ∀ i < entry_length (entry_index (sheet_matrix h) a b t), strip_holds (strip_index h a b) (sheet_domain h) (sheet_order h a + sheet_order h b) (entry_profile (entry_index (sheet_matrix h) a b t) i) = 1
  --> sheets3 : ∀ h < sheet_count, ∀ p < sheet_last h + 1, piece_fits h p = 1
  --> sheets4 : ∀ lane < 64, ∀ h < sheet_count, ∀ p < sheet_last h + 1, ∀ k < span_points (sheet_span h p), (p + k) % 64 ≠ lane ∨ psd (sheet_size h) fun a b => strip_control (strip_index h a b) (sheet_span h p) k - if a = b then piece_loss h p a else 0
  --> stars1 : ∀ m < matrix_count, matrix_kind m ≤ 2 ∨ ∀ a < matrix_size m, star_row m a / 256 < channel_count
  --> stars2 : ∀ c < channel_count, ∀ d < channel_count, ∀ i < channel_ties c d, ∀ b < line_boxes (tie_line (channel_start c d + i)), tie_fits c d (tie_line (channel_start c d + i)) b = 1
  --> stars3 : ∀ l < block_count, psd (block_size l) fun a b => block_entry l a b
  --> crowding1 : kernel_from 0 0 = 1 ∧ kernel_length 0 = 1 ∧ kernel_start 0 = 0 ∧ kernel_from 1 1 = 1
  --> crowding2 : node_nonneg (Bond 1 0 0) 0 = 1 ∧ node_nonneg Softness 1 = 1
  --> crowding3 : 0 < gas_density ∧ 0 < gas_little ∧ 0 < gas_coupling
  --> gas1 : ledger_node = Minus Excess (Steps 0 step_count)
  --> dictionary1 : ∀ d < dict_total, 0 < dict_size d ∧ ∀ level < dict_levels, dict_count d (level + 1) ≤ dict_count d level ∧ graph_size (dict_graph d level) = dict_count d (level + 1)
  --> dictionary2 : ∀ d < dict_total, dict_node d 0 = 140737488355328 ∧ ∀ k < dict_size d, k = 0 ∨ dict_step d (dict_parent d k) (dict_last d k) = k ∧ dict_degree d k = dict_degree d (dict_parent d k) + 1 ∧ dict_factorial d k = dict_factorial d (dict_parent d k) * dict_power d (dict_last d k) k
  --> dictionary3 : ∀ d < dict_total, ∀ k < graph_size (dict_steps d), ∀ i < graph_width (dict_steps d) k, dict_sound d k (graph_variable (dict_steps d) k i) = 1
  --> dictionary4 : ∀ d < dict_total, ∀ level < dict_levels, ∀ b < 2, ∀ k < graph_size (dict_graph d (level + b)), ∀ i < graph_width (dict_graph d (level + b)) k, dict_nested d level k (graph_variable (dict_graph d (level + b)) k i) = 1
  --> dictionary5 : ∀ d < dict_total, dict_chain d + dict_size d ≤ 4294967296 ∧ ∀ k < dict_size d, dict_cursor d 1048576 k - 1 - chain_drop (dict_chain d + k) = dict_cursor d 1048576 (dict_parent d k)
  --> dictionary6 : dict_total % 2 = 0 ∧ ∀ d < dict_total, ∀ k < dict_size d, if d % 2 = 0 then dict_pattern d k < dict_size (d + 1) else dict_last d k % 2 = 0
  --> lattice1 : lattice_dim = 2 ∨ lattice_dim = 3;  lattice2 : 0 < lattice_volume
  --> lattice3 : 0 < lattice_spacing
  --> lattice4 : ∀ j < lattice_dim, psd lattice_dim fun k l => ∑ c ∈ Finset.range lattice_dim, lattice_edge k c * lattice_edge l c - if k = j ∧ l = j then lattice_spacing ^ 2 else 0
  --> lattice5 : 0 < site_leash ∧ 2 * site_leash < site_reach
  --> cavity1 : cavity_inner ≤ cavity_radius ∧ cavity_radius < site_reach ∧ cavity_radius < cavity_cutoff
  --> cavity2 : 0 < cavity_edge ∧ 0 < cavity_beta ∧ cavity_beta * cavity_edge ≤ Real.pi
  --> cavity3 : ∀ k < lattice_dim, √(∑ l ∈ Finset.range lattice_dim, lattice_edge k l ^ 2) ≤ cavity_edge
  --> cavity4 : 0 ≤ cavity_quadratic ∧ 0 ≤ cavity_quartic
  --> cavity5 : psd lattice_dim fun k l => (if k = l then cavity_quadratic - cavity_sum 1 else 0) - cavity_form 2 k l
  --> cavity6 : psd lattice_dim fun k l => (if k = l then cavity_mixed else 0) - cavity_form 4 k l
  --> symmetry1 : ∀ l < lattice_dim, 0 < turn_radicand l ∧ ∀ k < lattice_dim, lattice_entry k l = 0 ∨ lattice_radicand k l = turn_radicand l
  --> symmetry2 : ∀ g < turn_total, ∀ k < lattice_dim, ∀ l < lattice_dim, ∑ c ∈ Finset.range lattice_dim, turn_entry g c k * turn_entry g c l * ↑(turn_radicand c) = if k = l then ↑(turn_radicand k) else 0
  --> symmetry3 : ∀ g < turn_total, ∀ k < lattice_dim, turn_edge g k < site_count ∧ ∀ l < lattice_dim, ∑ c ∈ Finset.range lattice_dim, (↑(box_digit site_box (turn_edge g k) c) - ↑site_box) * lattice_entry c l = ∑ c ∈ Finset.range lattice_dim, turn_entry g l c * lattice_entry k c
  --> symmetry4 : ∀ g < turn_total, ∀ h < turn_total, turn_times g h < turn_total ∧ ∀ k < lattice_dim, ∀ l < lattice_dim, turn_entry (turn_times g h) k l = ∑ c ∈ Finset.range lattice_dim, turn_entry g k c * turn_entry h c l
  --> symmetry5 : 0 < turn_total ∧ ∀ h < turn_total, turn_times 0 h = h ∧ ∀ f < turn_total, ∀ g < turn_total, f = g ∨ turn_times f h ≠ turn_times g h
  --> symmetry6 : ∀ o < orbit_count, orbit_site o < site_count ∧ site_distance (orbit_site o) ≤ cavity_radius
  --> symmetry7 : ∀ n < site_count, cavity_radius < site_distance n ∨ orbit_of n < orbit_count ∧ orbit_turn n < turn_total ∧ turn_site (orbit_turn n) n = orbit_site (orbit_of n)
  --> flow1 : lattice_dim = 2 ∧ 0 < site_origin ∧ site_count < 32768 ∧ 7 < dict_total
  --> flow2 : 0 < flow_noise ∧ 0 ≤ flow_radius ∧ 3 * flow_radius < site_reach
  --> flow3 : dict_count 0 (flow_degree + 1) = 0
  --> flow4 : ∀ d < dict_total, ∀ k < dict_size d, d / 2 = 1 ∨ k = 0 ∨ slot_near (if d / 4 = 1 then 2 else 1) (dict_last d k / 2) ≠ 0
  --> flow5 : ∀ j < dict_size 6, ∀ c < lattice_dim, seed_uses (dict_pattern 6 j) ≠ 0 ∨ seed_jet c j = 0
  --> flow6 : ∀ coarse < 2, graph_size (push_graph coarse) = dict_size (4 + coarse) ∧ ∀ k < graph_size (push_graph coarse), ∀ i < graph_width (push_graph coarse) k, push_spelt coarse k (graph_variable (push_graph coarse) k i) = 1
  --> flow7 : ∀ k < dict_size 6, ∑ c ∈ Finset.range lattice_dim, |seed_jet c k| = 0 ∨ ∀ g < turn_total, (if seed_top g k = 0 then seed_gaps g 0 site_origin 0 k else seed_gaps g 4 (seed_top g k) 0 k) = 0
  --> flow8 : slot_near 2 1 = 0 ∧ ∀ c < 2, dict_step 2 (dict_step 2 0 (2 + c)) (2 + c) < dict_size 2 ∧ ∀ k < dict_size 0, dict_step 2 (dict_twin 0 0 2 0 k) (2 * slot_mark + c) < dict_size 2
  --> probes1 : lattice_dim = 2
  --> probes2 : ∀ p < probe_count, ∀ j < probe_length p, probe_site p j < site_count ∧ site_distance (probe_site p j) + flow_radius < site_reach ∧ ∀ k < probe_length p, k = j ∨ probe_site p k ≠ probe_site p j
  --> probes3 : ∀ p < probe_count, 0 < probe_norm p ∧ 0 < probe_width p ∧ 0 < probe_height p
  --> probes4 : ∀ f < fourth_count, fourth_probe f < probe_count
  --> legs1 : ∀ k < 3 * flow_degree + 1, ∀ l < 3 * flow_degree + 1, order_number k l < order_count ∧ (order_part (order_number k l) 0 = k ∧ order_part (order_number k l) 1 = l ∨ flow_degree < k + l ∧ flow_degree < order_level (order_number k l))
  --> legs2 : ∀ p < probe_count, ∀ j < probe_length p, leg_probe (leg_start p + j) = p
  --> folds1 : ∀ f < fold_count, 0 < fold_order f ∧ fold_end f < site_count ∧ site_distance (fold_end f) < site_reach
  --> mirrors1 : probe_exact ≤ union_count ∧ union_count ≤ probe_count
  --> mirrors3 : ∀ f < fourth_count, fourth_probe f < union_count ∧ fourth_axis f < 2
  --> unions1 : ∀ p < union_count, 7 < union_dict p ∧ union_dict p < dict_total ∧ union_dict p % 2 = 0 ∧ ∀ j < probe_length p, ∀ x < dict_size 0, dict_degree 0 x = 1 ∨ dict_twin 0 (probe_site p j) (union_dict p) site_origin x < dict_size (union_dict p)
  --> notes1 : ∀ d < dict_total, note_slots (d / 2) = 0 ∨ (∀ s < note_slots (d / 2), note_site (d / 2) s < site_count ∧ note_slot (d / 2) (note_site (d / 2) s) = s) ∧ ∀ x < dict_size d, x = 0 ∨ note_listed (d / 2) (dict_last d x / 2) = 1
  --> notes2 : ∀ e < dict_total / 2, rank_end e 0 = 0 ∧ ∀ t < note_slots e + 1, rank_start e t ≤ rank_end e t ∧ ∀ s < note_slots e, if s < rank_start e t then rank_end e (s + 1) < rank_end e t else if s < rank_end e t then rank_end e (s + 1) = rank_end e t else rank_end e t < rank_end e (s + 1)
  --> notes3 : ∀ p < union_count, ∀ g < fold_order (probe_fold p), ∀ s < note_slots (union_dict p / 2), rank_kept (union_dict p / 2) (probe_fold p) g s = 1
  --> tones1 : ∀ d < dict_total, ∀ n < tone_depth d, ∀ x < dict_count d n, ∀ l < n + 1, tone_fits d x n l = 1
  --> voices1 : probe_exact < union_count ∧ probe_guided probe_exact = 0 ∧ probe_stretched probe_exact = 0 ∧ dict_count tone_deep (flow_degree + 1) = 0
  --> voices2 : ∀ voice < voice_count, 0 < voice_unit voice ∧ note_slots (voice_dict voice / 2) ≠ 0 ∧ span_length 4 voice = span_length 3 (voice_dict voice) ∧ stave_first (voice_dict voice) + span_length 5 voice = stave_first (voice_dict voice + 1) ∧ ∀ r < span_length 4 voice, voice_wide (span_start 4 voice + r) < 9079256848778919936
  --> chords1 : ∀ p < motif_count, motif_find (motif_keyed p) = p ∧ motif_top p ≤ note_slots chord_notes ∧ (if motif_length p = 0 then motif_top p = 0 else 0 < motif_top p) ∧ ∀ k < mask_block (motif_tied p) (motif_length p), chord_motif (motif_start p + k) = p
  --> chords2 : ∀ t < note_slots chord_notes + 1, motif_tree t 0 1 t (min t 1) (2 * duet_room) = 0
  --> quartets1 : 0 < batch_count ∧ batch_start 0 = 0 ∧ batch_start batch_count = motif_count ∧ ∀ voice < 6, voice_unit voice = voice_unit (3 * (voice / 3))
  --> quartets2 : ∀ b < batch_count, batch_start b ≤ batch_start (b + 1) ∧ (∀ p < batch_start (b + 1) - batch_start b, batch_holds b (batch_start b + p) = 1) ∧ ∀ stretched < 2, ∀ r < batch_grades b, ∀ k < batch_levels b r, ∀ l < batch_levels b r - k, batch_names b stretched r k l = 1
  --> quartets3 : (∀ stretched < 2, ∀ n < 5, 0 < probe_error (probe_full stretched) n) ∧ ∑ b ∈ Finset.range batch_count, batch_error b ≤ 1
  --> fields1 : ∀ f < field_count, 0 < field_unit f ∧ dict_count (field_dict f) (field_level f) ≤ span_length 0 f ∧ ∀ term < span_length 0 f, field_wide (field_start f + term) < 9079256848778919936
  --> fields2 : ∀ f < 4, field_unit f = field_unit (2 * (f / 2)) ∧ 0 < graph_size (field_heads f) ∧ ∀ x < graph_size (field_heads f), ∀ i < graph_width (field_heads f) x, graph_step (field_heads f) x (graph_variable (field_heads f) x i) < span_length 0 f
  --> lanes1 : ∀ f < 3, f = 1 ∨ (∀ x < graph_size (field_heads f), tensor_holds f x = 1) ∧ ∀ k < graph_size (field_heads (f + 1)), ∀ axes < 2 ^ dict_degree (f + 3) k, tensor_fits f k axes = 1
  --> thirds1 : ∀ p < probe_exact, ∀ t < factor_count, ∀ u < t + 1, dict_size (union_dict p) ≤ span_length 1 p ∧ factor_size p t ≤ factor_size p u ∧ (probe_known p (t % 2 + u % 2) ≠ 3 ∨ factor_size p t ≤ span_length 2 (third_list p t u))
  --> thirds2 : ∀ i < 4 * probe_exact, probe_known (i / 4) (i % 4) ≠ 3 ∨ third_error (i / 4) (i % 4) ≤ probe_error (i / 4) 3
  --> fourths1 : ∀ f < fourth_count, voice_unit (2 * f + 7) = voice_unit (2 * f + 6) ∧ (∀ g < fold_order (probe_fold (fourth_probe f)), mirror_sign (fourth_probe f) g ^ fourth_axis f * fourth_centre f = fourth_centre f) ∧ voice_centred f 0 ^ 4 + ∑ a ∈ Finset.range 27, fourth_part a f ≤ fourth_value f
  --> kinetic1 : ∀ x < graph_size (dict_steps 3), ∀ i < graph_width (dict_steps 3) x, dict_last 3 x / 2 ≠ 1 ∧ dict_last 3 x / 2 ≠ slot_mark ∨ lead_listed x (graph_variable (dict_steps 3) x i / 2) = 1
  --> kinetic2 : ∀ y < graph_size (dict_steps 5), ∀ i < graph_width (dict_steps 5) y, dict_last 5 y / 2 < slot_mark ∨ push_inherits y (dict_step 5 y (graph_variable (dict_steps 5) y i)) = 1
  --> kinetic3 : turn_total ≤ 16 ∧ dict_step 3 0 (2 * slot_mark) < dict_size 3 ∧ dict_step 5 0 (2 * slot_mark) < dict_size 5
  --> corners1 : ∀ t < test_count, ∀ k < test_length t, test_site t k < site_count ∧ 2 * site_leash + site_distance (test_site t k) < site_reach ∧ test_arrow t k < site_count ∧ site_distance (test_arrow t k) < site_reach
  --> corners2 : ∀ t < test_count, test_site t (test_length t - 1) = site_origin ∧ ∀ k < test_length t, ∀ l < test_length t, k = l ∨ test_site t k ≠ test_site t l
  --> corners3 : ∀ a < site_count, walk_open a = 0 ∨ ∀ b < site_count, walk_open b = 0 ∨ lattice_spacing < site_position a 0 + site_position b 0 ∨ ∀ c < site_count, walk_open c = 0 ∨ site_position b 0 + site_position c 0 < -lattice_spacing ∨ corner_conflicts a b + corner_conflicts b c + walk_conflicts 3 a b c ≠ 0
  --> rough1 : flow_degree ≤ 8 ∧ ∀ n < 8, ∀ x < dict_count 0 (n + 1), ∀ i < leg_width n x, leg_target n x i = 0 ∨ leg_target n x i < dict_count 0 n ∧ (bend_uses (graph_variable (dict_graph 0 n) x i) ≠ 0 ∨ n = 0 ∧ dict_degree 0 (leg_target n x i) = 1)
  --> seconds1 : 6 < turn_total ∧ ∀ k < lattice_dim, ∀ l < lattice_dim, turn_entry 6 k l = if k = l then -1 else 0
  --> seconds2 : ∀ n < 9, ∀ x < dict_count 0 n, bend_image x < dict_count 0 n ∧ bend_slack n (bend_image x) = bend_slack n x
  --> seconds3 : ∀ p < probe_count, probe_seconds p = 1
  --> seconds4 : ∀ p < probe_count, probe_bond p = 0 ∨ 16 * (probe_tail p 0 + probe_tail p 1) ≤ probe_overlap p
  --> loose1 : lattice_dim = 2 ∧ 1 ≤ site_leash;  caps1 : 0 < hill_terms ∧ level_square 0 = 0
  --> caps2 : 0 < appeal_steep ∧ 0 < swap_steep ∧ 0 < test_steep
  --> cells1 : 1 < fourth_count ∧ fourth_probe 0 = 0 ∧ probe_length 0 = 1 ∧ probe_site 0 0 = site_origin
  --> cells2 : ∀ f < 2, probe_shape (fourth_probe f) = probe_shape 0 ∧ probe_stretched (fourth_probe f) = f ∧ fourth_axis f = 0 ∧ fourth_tilt f = 0 ∧ fourth_centre f = 0
  --> cells3 : 2 < turn_total ∧ ∑ k ∈ Finset.range lattice_dim, turn_entry 2 k k = 1
  --> cells4 : ∀ q < job_count, job_probe q < probe_count ∧ ∀ axis < 2, ∀ i < job_size q axis, job_edge q axis i ≤ job_edge q axis (i + 1)
  --> cells5 : ∀ q < job_count, probe_stretched (job_probe q) = 0 ∧ (2 ≤ job_profile q ∨ probe_guided (job_probe q) = 0)
  --> cells6 : ∀ q < job_count, ∀ c < call_count q, call_kind q c < 3 ∧ 0 ≤ call_weight q c ∧ 0 ≤ call_slack q c ∧ call_fourth q c < fourth_count ∧ probe_stretched (fourth_probe (call_fourth q c)) = call_kind q c / 2 ∧ (call_fourth q c < 2 ∨ probe_shape (fourth_probe (call_fourth q c)) = probe_shape (job_probe q) ∧ fourth_axis (call_fourth q c) = call_kind q c % 2)
  --> cells7 : ∀ q < job_count, skew_weight q = 0 ∨ 0 < skew_weight q ∧ probe_bond (job_probe q) ≠ 0
  --> upper1 : ∀ o < orbit_count, orbit_site o = site_origin ∨ pair_job o < job_count ∧ job_profile (pair_job o) = 0 ∧ probe_length (pair_probe o) = 2 ∧ probe_site (pair_probe o) 0 = orbit_site o ∧ probe_site (pair_probe o) 1 = site_origin ∧ probe_arrow (pair_probe o) 0 = orbit_site o ∧ probe_arrow (pair_probe o) 1 + orbit_site o = 2 * site_origin
  --> upper2 : 1 < orbit_count ∧ swap_site = orbit_site 1 ∧ swap_site ≠ site_origin ∧ ∀ q < 2, q < job_count ∧ job_profile q = q + 1 ∧ job_probe q = pair_probe 1
  --> upper3 : ∀ t < test_count, test_job t < job_count ∧ job_profile (test_job t) = 3 ∧ job_margin (test_job t) = test_margin t ∧ test_turn t < turn_total ∧ probe_length (job_probe (test_job t)) = test_length t ∧ ∀ k < test_length t, probe_site (job_probe (test_job t)) k = turn_site (test_turn t) (test_site t k) ∧ probe_arrow (job_probe (test_job t)) k = turn_site (test_turn t) (test_arrow t k)
  --> upper4 : 2 * flow_radius ≤ cavity_radius ∧ 0 < upper_stray ∧ 0 < upper_room
  --> positive : 0 < cell_volume;  coupling : gas_height cell_volume ≤ gas_coupling
  --> lower : -24558080e-9 < gas_energy cell_volume;  spare : 0 < upper_spare cell_volume
  --> upper : upper_bound cell_volume flow_kinetic < -24424327e-9
  rw [cell_volume_eq] at positive coupling lower spare upper
  --> positive : 0 < cellVolume edge;  coupling : gas_height (cellVolume edge) ≤ gas_coupling
  --> lower : -24558080e-9 < gas_energy (cellVolume edge);  spare : 0 < upper_spare (cellVolume edge)
  --> upper : upper_bound (cellVolume edge) flow_kinetic < -24424327e-9
  constructor
  --> ⊢ Claim (-24558080e-9)
  · -- The assertions say that the data are a certificate, so `Ground.Theorem` gives a lower bound.
    have matrices : Calculus.MatrixFacts :=
      ⟨⟨profiles1, profiles2⟩, ⟨sheets1, sheets2, sheets3, sheets4⟩, matrices1, matrices2⟩
    have gas : Calculus.GasFacts := ⟨⟨ledger1, ledger2⟩, ⟨stars1, stars2, stars3⟩,
      ⟨matrices, crowding1, crowding2, crowding3⟩, gas1⟩
    refine gas.energyAtLeast ?_ positive (· / 2) coupling lower
    --> ⊢ Calculus.LemmasHold
    have meshes : Triangle.MeshFacts :=
      ⟨⟨circuits1, circuits2, circuits3⟩, ⟨charts1, charts2, charts3, charts4, charts5⟩, sheaves1,
        meshes1, meshes2⟩
    have triples : Calculus.TripleFacts :=
      ⟨triples1, triples2, trees1, views1, views2, views3, views4⟩
    exact triples.lemmasHold matrices.profiles
      ⟨meshes, patches1, patches2, patches3, patches4, patches5, patches6, patches7⟩
  --> ⊢ ¬Claim (-24424327e-9)
  · have lattice : Crystal.LatticeFacts :=
      ⟨lattice1, lattice2, lattice3, lattice4, lattice5⟩
    have cavity : Crystal.CavityFacts :=
      ⟨lattice, cavity1, cavity2, cavity3, cavity4, cavity5, cavity6⟩
    have loose : Crystal.LooseFacts :=
      ⟨cavity, ⟨lattice, corners1, corners2, corners3⟩, loose1⟩
    have symmetry : Flow.SymmetryFacts :=
      ⟨cavity, symmetry1, symmetry2, symmetry3, symmetry4, symmetry5, symmetry6, symmetry7⟩
    have probes : Flow.ProbeFacts := ⟨symmetry, probes1, probes2, probes3, probes4⟩
    have flow : Flow.FlowFacts :=
      ⟨symmetry, ⟨dictionary1, dictionary2, dictionary3, dictionary4, dictionary5, dictionary6⟩,
        flow1, flow2, flow3, flow4, flow5, flow6, flow7, flow8⟩
    have mirrors : Flow.MirrorFacts := ⟨probes, folds1, folds2, mirrors1, mirrors2, mirrors3⟩
    have legs : Flow.LegFacts := ⟨flow, probes, legs1, legs2⟩
    have unions : Flow.UnionFacts := ⟨legs, mirrors, unions1⟩
    have fields : Flow.FieldFacts := ⟨unions, fields1, fields2⟩
    have voices : Flow.VoiceFacts :=
      ⟨⟨⟨unions, notes1, notes2, notes3⟩, tones1⟩, voices1, voices2⟩
    have state := Flow.KineticFacts.isProbedFlow ⟨⟨fields, lanes1⟩, kinetic1, kinetic2, kinetic3⟩
      ⟨⟨legs, rough1⟩, seconds1, seconds2, seconds3, seconds4⟩
      ⟨fields, thirds1, thirds2⟩ ⟨voices, fourths1⟩
      ⟨⟨voices, chords1, chords2⟩, quartets1, quartets2, quartets3⟩
    --> state : Flow.IsProbedFlow Flow.bendPoly flow_kinetic
    have caps : Flow.CapFacts := ⟨loose, state.noise_pos, caps1, caps2, caps3⟩
    have cells : Flow.CellFacts _ _ :=
      ⟨probes, state, caps, cells1, cells2, cells3, cells4, cells5, cells6, cells7, cells8⟩
    --> cells : Flow.CellFacts Flow.bendPoly flow_kinetic
    exact Flow.UpperFacts.not_energyAtLeast ⟨cells, upper1, upper2, upper3, upper4⟩
      positive spare upper
``````
